# The jellium model of sodium: bounds proved in Lean

## Problem

I want rigorous lower and upper bounds on the ground-state energy of the jellium model of sodium metal, in hartree per electron. There is one electron for each cube of side 6.448 bohr, so the Wigner–Seitz radius is 4 bohr. The electrons are nonrelativistic, have spin 1/2 and repel as 1/r, and a rigid, uniform positive background makes the system neutral. The energy includes the background's own. The n³ electrons move in all of space, and the background fills n × n × n cells, in the limit of large n.

## Result

The exact value is between -0.16357156 and -0.0714656. The bounds differ by 56% of the size of the lower one.

## The claim in Lean 4

```lean
import Mathlib

open MeasureTheory

abbrev Space := EuclideanSpace ℝ (Fin 3)

/-- `ψ` is a normalised state of `N` electrons, of which the first `up` have spin up. -/
def IsState (N up : ℕ) (ψ : (Fin N → Space) → ℝ) : Prop :=
  ContDiff ℝ (⊤ : ℕ∞) ψ ∧ HasCompactSupport ψ ∧
    (∀ i j : Fin N, i ≠ j → (i.val < up ↔ j.val < up) → ∀ x, ψ (x ∘ Equiv.swap i j) = -ψ x) ∧
    ∫ x, ψ x ^ 2 = 1

noncomputable def kinetic {N : ℕ} (ψ : (Fin N → Space) → ℝ) : ℝ :=
  1 / 2 * ∫ x, ∑ i, ∑ k, fderiv ℝ ψ x (Pi.single i (EuclideanSpace.single k 1)) ^ 2

/-- The mean energy of `ψ`, if particles at `x` have the potential energy `V x`. -/
noncomputable def energy {N : ℕ} (V ψ : (Fin N → Space) → ℝ) : ℝ :=
  kinetic ψ + ∫ x, V x * ψ x ^ 2

/-- The edges of a cell, which has one electron and a unit of uniform positive charge. -/
noncomputable def edge : Fin 3 → Space :=
  ![!₂[6.448, 0, 0], !₂[0, 6.448, 0], !₂[0, 0, 6.448]]

/-- The electric potential at `r` of the positive charge in `n` cells along each edge. -/
noncomputable def background (n : ℕ) (r : Space) : ℝ :=
  ∫ t in Set.Icc (0 : Fin 3 → ℝ) (fun _ => n), 1 / ‖r - ∑ k, t k • edge k‖

/-- The Coulomb energy of electrons at `x` and of that positive charge. -/
noncomputable def coulomb {N : ℕ} (n : ℕ) (x : Fin N → Space) : ℝ :=
  (∑ i, ∑ j ∈ Finset.Iio i, 1 / ‖x i - x j‖) - (∑ i, background n (x i)) +
    (∫ t in Set.Icc (0 : Fin 3 → ℝ) (fun _ => n), background n (∑ k, t k • edge k)) / 2

/-- At every large enough size, every state's energy per electron is at least `bound`. -/
def Claim (bound : ℝ) : Prop :=
  ∀ᶠ n : ℕ in Filter.atTop, ∀ ψ, IsState (n ^ 3) (n ^ 3 / 2) ψ →
    n ^ 3 * bound ≤ energy (coulomb n) ψ
```

## Numerical facts

The proof assumes some finite numerical facts, as the proposition `Facts`, with their definitions in the namespace `Numerics`. They were checked in ball arithmetic by a generated program, which isn't shown.

## Proof

Comments that start with `-->` or `/->` are Lean's own output: what is new in the first goal and its hypotheses before the next tactic, apart from very long entries. In them, … is a subterm that hasn't changed since that goal or hypothesis was last shown.

```lean
-- Left out here: 232 repetitive declarations (volume_real_ball_space, integral_comp_norm_space, integral_ball_comp_norm, …, add_compl).
section Jellium.Math.Analysis.RootSum
open Finset
namespace Jellium
variable {ι κ : Type*} {s t : Finset ι} {f g : ι → ℝ} {a b : ℝ}

/-- The Euclidean norm of `f` on `s` is at most `a`. -/
structure RssLe (s : Finset ι) (f : ι → ℝ) (a : ℝ) : Prop where
  le : √(∑ i ∈ s, f i ^ 2) ≤ a

theorem rssLe_const (h : √(#s * a ^ 2) ≤ b) : RssLe s (fun _ => a) b := ⟨by simpa using h⟩

namespace RssLe

variable (h : RssLe s f a)
include h

theorem nonneg : 0 ≤ a := (Real.sqrt_nonneg _).trans h.le

theorem sq_le : ∑ i ∈ s, f i ^ 2 ≤ a ^ 2 := (Real.sqrt_le_iff.1 h.le).2

theorem trans (hb : a ≤ b) : RssLe s f b := ⟨h.le.trans hb⟩

theorem subset (ht : t ⊆ s) : RssLe t f a := ⟨le_trans (by gcongr) h.le⟩

theorem single {i : ι} (hi : i ∈ s) : f i ≤ a :=
  le_of_sq_le_sq ((single_le_sum (fun _ _ => sq_nonneg _) hi).trans h.sq_le) h.nonneg

theorem norm_le {g : ι → ℂ} (hg : ∀ i ∈ s, ‖g i‖ ≤ f i) : RssLe s (‖g ·‖) a :=
  ⟨le_trans (by gcongr with i hi; exact hg i hi) h.le⟩

theorem abs_mul (b : ℝ) : RssLe s (b * f ·) (|b| * a) :=
  ⟨by
    --> ⊢ √(∑ i ∈ s, (b * f i) ^ 2) ≤ |b| * a
    simpa only [mul_pow, ← mul_sum, Real.sqrt_mul (sq_nonneg b), Real.sqrt_sq_eq_abs] using
      mul_le_mul_of_nonneg_left h.le (abs_nonneg b)⟩

theorem const_mul (b : ℝ) (hb : 0 ≤ b := by positivity) : RssLe s (b * f ·) (b * a) :=
  (h.abs_mul b).trans (by rw [abs_of_nonneg hb])

/-- The inequality of Cauchy and Schwarz. -/
theorem sum_mul_le (h' : RssLe s g b) : ∑ i ∈ s, f i * g i ≤ a * b :=
  (Real.sum_mul_le_sqrt_mul_sqrt ..).trans (mul_le_mul h.le h'.le (Real.sqrt_nonneg _) h.nonneg)

theorem add (h' : RssLe s g b) : RssLe s (fun i => f i + g i) (a + b) := by
  refine ⟨Real.sqrt_le_iff.2 ⟨add_nonneg h.nonneg h'.nonneg, ?_⟩⟩
  --> ⊢ ∑ i ∈ s, (f i + g i) ^ 2 ≤ (a + b) ^ 2
  simp only [add_sq, sum_add_distrib, mul_assoc, ← mul_sum]
  --> ⊢ ∑ x ∈ s, f x ^ 2 + 2 * ∑ i ∈ s, f i * g i + ∑ x ∈ s, g x ^ 2 ≤ a ^ 2 + 2 * (a * b) + b ^ 2
  linarith [h.sq_le, h'.sq_le, h.sum_mul_le h']

theorem fst (t : Finset κ) : RssLe (s ×ˢ t) (f ·.1) (√(#t) * a) :=
  ⟨by
    --> ⊢ √(∑ i ∈ s ×ˢ t, f i.1 ^ 2) ≤ √↑(#t) * a
    simp only [sum_product, sum_const, nsmul_eq_mul, ← mul_sum, Real.sqrt_mul (Nat.cast_nonneg _)]
    --> ⊢ √↑(#t) * √(∑ i ∈ s, f i ^ 2) ≤ √↑(#t) * a
    exact mul_le_mul_of_nonneg_left h.le (Real.sqrt_nonneg _)⟩

end RssLe

/-- The triangle inequality, with weights that are at most one. -/
theorem RssLe.sum_mul_sq_le {x y : ι → ℂ} (h : RssLe s (fun i => ‖x i - y i‖) b)
    (hf : ∀ i, f i ∈ Set.Icc 0 1) (hy : √(∑ i ∈ s, f i * ‖y i‖ ^ 2) ≤ a) :
    ∑ i ∈ s, f i * ‖x i‖ ^ 2 ≤ (a + b) ^ 2 := by
  have e (i) (z : ℂ) : f i * ‖z‖ ^ 2 = ‖√(f i) • z‖ ^ 2 := by simp [mul_pow, (hf i).1]
  simp only [e] at hy ⊢
  --> hy : √(∑ x ∈ s, ‖√(f x) • y x‖ ^ 2) ≤ a  ⊢ ∑ x_1 ∈ s, ‖√(f x_1) • x x_1‖ ^ 2 ≤ (a + b) ^ 2
  refine ((RssLe.add ⟨hy⟩ h).norm_le fun i _ =>
    (norm_le_insert' ..).trans (add_le_add le_rfl ?_)).sq_le
  --> i : ι;  x✝ : i ∈ s  ⊢ ‖√(f i) • x i - √(f i) • y i‖ ≤ ‖x i - y i‖
  rw [← smul_sub, norm_smul_of_nonneg (Real.sqrt_nonneg _)]
  --> ⊢ √(f i) * ‖x i - y i‖ ≤ ‖x i - y i‖
  exact mul_le_of_le_one_left (norm_nonneg _) (Real.sqrt_le_one.2 (hf i).2)

variable {t : Finset κ} {f : ι × κ → ℝ}

theorem RssLe.swap (h : RssLe (s ×ˢ t) f a) : RssLe (t ×ˢ s) (fun p => f (p.2, p.1)) a :=
  ⟨by simpa only [sum_product s, sum_product_right t] using h.le⟩

/-- A matrix whose entries are at most a bound for their row plus one for their column. -/
theorem RssLe.grid {g' : κ → ℝ} {z : ι × κ → ℂ} {x y : ℝ} (h : RssLe s g a) (h' : RssLe t g' b)
    (hz : ∀ i ∈ s, ∀ j ∈ t, ‖z (i, j)‖ ≤ x * g i + y * g' j) :
    RssLe (s ×ˢ t) (‖z ·‖) (√(#t) * (|x| * a) + √(#s) * (|y| * b)) :=
  (((h.abs_mul x).fst t).add ((h'.abs_mul y).fst s).swap).norm_le fun _ hp =>
    hz _ (mem_product.1 hp).1 _ (mem_product.1 hp).2

/-- The norm of a matrix is the norm of the norms of its rows. -/
theorem RssLe.rows (h : RssLe (s ×ˢ t) f a) :
    ∃ g, RssLe s g a ∧ ∀ i, RssLe t (fun j => f (i, j)) (g i) :=
  ⟨_, ⟨le_of_eq_of_le (by simp (disch := positivity) only [Real.sq_sqrt, sum_product]) h.le⟩,
    fun _ => ⟨le_rfl⟩⟩

/-- The product of a matrix with the transpose of another. -/
theorem RssLe.mul {r : Finset ι} {x y : ι × κ → ℂ} (h : RssLe (s ×ˢ t) (‖x ·‖) a)
    (h' : RssLe (r ×ˢ t) (‖y ·‖) b) :
    RssLe (s ×ˢ r) (fun p => ‖∑ j ∈ t, x (p.1, j) * y (p.2, j)‖) (a * b) := by
  obtain ⟨⟨f, p, q⟩, g, p', q'⟩ := And.intro h.rows h'.rows
  --> f : ι → ℝ;  p : RssLe s f a;  q : ∀ (i : ι), RssLe t (fun j => ‖x (i, j)‖) (f i);  g : ι → ℝ
  --> p' : RssLe r g b;  q' : ∀ (i : ι), RssLe t (fun j => ‖y (i, j)‖) (g i)
  refine .norm_le ⟨?_⟩ fun i _ =>
    (norm_sum_le_of_le _ fun _ _ => norm_mul_le ..).trans ((q i.1).sum_mul_le (q' i.2))
  --> ⊢ √(∑ i ∈ s ×ˢ r, (f i.1 * g i.2) ^ 2) ≤ a * b
  simp only [sum_product, mul_pow, ← sum_mul_sum]
  --> ⊢ √((∑ i ∈ s, f i ^ 2) * ∑ j ∈ r, g j ^ 2) ≤ a * b
  exact (Real.sqrt_mul (by positivity) _).trans_le (mul_le_mul p.le p'.le (by positivity) p.nonneg)

theorem RssLe.diagonal {f : ι × ι → ℝ} (h : RssLe (s ×ˢ s) f a) : RssLe s (fun i => f (i, i)) a :=
  ⟨h.le.trans' (Real.sqrt_le_sqrt
    ((sum_le_sum fun i hi => single_le_sum (fun j _ => sq_nonneg (f (i, j))) hi).trans
      (sum_product s s (f · ^ 2)).ge))⟩

-- Left out here: 215 repetitive declarations (integral_exp_neg_mul_abs, norm_cexp_neg_mul_sq_le, Strip, …, isPSD_ite).
end Jellium
end Jellium.Math.Analysis.RootSum
section Jellium.Math.Analysis.Integrals
open MeasureTheory Real Finset Filter Topology Metric
open scoped Shortcuts ComplexConjugate RealInnerProductSpace
namespace Jellium.Math

theorem continuous_compact_mean {X Y : Type} [MetricSpace X] [LocallyCompactSpace X] [MetricSpace Y]
    [CompactSpace Y] [MeasurableSpace Y] [OpensMeasurableSpace Y] {μ : Measure Y}
    [IsFiniteMeasure μ] {F : X → Y → ℂ} (h : Continuous fun p : X × Y => F p.1 p.2 := by fun_prop) :
    Continuous fun x => ∫ y, F x y ∂μ := by
  simpa using continuous_parametric_integral_of_continuous (μ := μ) (f := F) h isCompact_univ

theorem isBdd_of_continuous {X : Type} [TopologicalSpace X] [CompactSpace X] [MeasurableSpace X]
    [OpensMeasurableSpace X] (f : X → ℂ) (hf : Continuous f := by fun_prop) : IsBdd f :=
  ⟨hf.measurable, by simpa using isCompact_univ.exists_bound_of_continuousOn hf.continuousOn⟩

section Compact

variable {X : Type} [TopologicalSpace X] [CompactSpace X] [MeasurableSpace X] [BorelSpace X]
  {μ : Measure X} [IsFiniteMeasure μ] {B : ℝ}

theorem integrable_of_continuous {E : Type} [NormedAddCommGroup E] (f : X → E)
    (hf : Continuous f := by fun_prop) : Integrable f μ :=
  hf.integrable_of_hasCompactSupport (.of_compactSpace _)

variable [SecondCountableTopology X]

/-- **Schur's test.** -/
theorem integral_kernel_le {k : X → X → ℝ} {v : X → ℂ} (hk : Continuous ↿k)
    (hs : ∀ x y, 0 ≤ k x y ∧ k y x = k x y) (h : ∀ x, ∫ y, k x y ∂μ ≤ B) (hv : Continuous v) :
    ∫ p, ‖v p.1‖ * ‖v p.2‖ * k p.1 p.2 ∂μ.prod μ ≤ (∫ x, ‖v x‖ ^ 2 ∂μ) * B := by
  have i := integrable_of_continuous (μ := μ.prod μ) fun p => ‖v p.1‖ ^ 2 * k p.1 p.2
  --> i : Integrable (fun p => ‖v p.1‖ ^ 2 * k p.1 p.2) (μ.prod μ)
  refine (integral_mono (integrable_of_continuous _) ((i.fun_add i.swap).div_const 2)
    fun p => ?_).trans ?_
  --> p : X × X
  --> ⊢ ‖v p.1‖ * ‖v p.2‖ * k p.1 p.2 ≤ (‖v p.1‖ ^ 2 * k p.1 p.2 + ((fun p => ‖v p.1‖ ^ 2 * k p.1 p.2) ∘ Prod.swap) p) / 2
  · simp only [Function.comp, Prod.swap, (hs p.1 p.2).2]
    --> ⊢ ‖v p.1‖ * ‖v p.2‖ * k p.1 p.2 ≤ (‖v p.1‖ ^ 2 * k p.1 p.2 + ‖v p.2‖ ^ 2 * k p.1 p.2) / 2
    linear_combination mul_nonneg (sq_nonneg (‖v p.1‖ - ‖v p.2‖)) (hs p.1 p.2).1 / 2
  --> ⊢ ∫ (x : X × X), (‖v x.1‖ ^ 2 * k x.1 x.2 + ((fun p => ‖v p.1‖ ^ 2 * k p.1 p.2) ∘ Prod.swap) x) / 2 ∂μ.prod μ ≤ (∫ (x : X), ‖v x‖ ^ 2 ∂μ) * B
  rw [integral_div, integral_add i i.swap, Function.comp_def,
    integral_prod_swap fun p : X × X => ‖v p.1‖ ^ 2 * k p.1 p.2, add_self_div_two,
    integral_prod _ i, ← integral_mul_const]
  --> ⊢ ∫ (x : X), ∫ (y : X), ‖v (x, y).1‖ ^ 2 * k (x, y).1 (x, y).2 ∂μ ∂μ ≤ ∫ (a : X), ‖v a‖ ^ 2 * B ∂μ
  exact integral_mono i.integral_prod_left (integrable_of_continuous _) fun x => by
    --> x : X  ⊢ ∫ (y : X), ‖v (x, y).1‖ ^ 2 * k (x, y).1 (x, y).2 ∂μ ≤ ‖v x‖ ^ 2 * B
    simpa only [integral_const_mul] using mul_le_mul_of_nonneg_left (h x) (sq_nonneg ‖v x‖)

end Compact

/-- The uniform distribution on the orthogonal group. -/
theorem exists_random_rotation :
    ∃ (X : Type) (_ : MetricSpace X) (_ : CompactSpace X) (_ : MeasurableSpace X) (_ : BorelSpace X)
        (μ : Measure X) (_ : IsProbabilityMeasure μ) (R : X → Space ≃ₗᵢ[ℝ] Space),
      (Continuous fun p : X × Space => R p.1 p.2) ∧
      ∀ U (F : (Space ≃ₗᵢ[ℝ] Space) → ℂ), ∫ x, F (R x * U) ∂μ = ∫ x, F (R x) ∂μ := by
  let G := unitary (Space →L[ℝ] Space)
  let : Inv G := (inferInstance : Group G).toInv
  have : ContinuousStar (Space →L[ℝ] Space) := ⟨ContinuousLinearMap.adjoint.continuous⟩
  have : CompactSpace G := isCompact_iff_compactSpace.1 <| (isCompact_sphere 0 1).of_isClosed_subset
    isClosed_unitary fun _ h => mem_sphere_zero_iff_norm.2 (CStarRing.norm_of_mem_unitary h)
  let R : G ≃* (Space ≃ₗᵢ[ℝ] Space) := Unitary.linearIsometryEquiv
  refine ⟨G, inferInstance, this, inferInstance, inferInstance, .haarMeasure ⊤,
    ⟨Measure.haarMeasure_self (K₀ := ⊤)⟩, (R ·⁻¹),
    (continuous_subtype_val.comp continuous_fst.inv).clm_apply continuous_snd, fun U F => ?_⟩
  --> U : Space ≃ₗᵢ[ℝ] Space;  F : (Space ≃ₗᵢ[ℝ] Space) → ℂ
  --> ⊢ ∫ (x : ↥G), F ((fun x => R x⁻¹) x * U) ∂Measure.haarMeasure ⊤ = ∫ (x : ↥G), F ((fun x => R x⁻¹) x) ∂Measure.haarMeasure ⊤
  simpa only [mul_inv_rev, inv_inv (R.symm U), R.map_mul, R.apply_symm_apply] using
    integral_mul_left_eq_self (μ := .haarMeasure ⊤) (fun x => F (R x⁻¹)) (R.symm U)⁻¹

/-! ### Other spaces -/

variable {ι : Type} {a a' c e e' R : ℝ} {f : Space → ℂ}

/-- A form of Fatou's lemma. -/
theorem integral_le_of_majorants {e : Space → ℝ} {F : ℝ → Space → ℝ} (he : Integrable e)
    (hF : ∀ q, Tendsto (F · q) (𝓝[>] 0) (𝓝 (e q)))
    (h : ∀ a > 0, ∃ H, Integrable H ∧ (∀ q, 0 ≤ H q) ∧ (∀ q, F a q ≤ H q) ∧ ∫ q, H q ≤ c) :
    ∫ q, e q ≤ c := by
  choose! H hi h₀ le hc using h
  --> H : ℝ → Space → ℝ;  hi : ∀ a > 0, Integrable (H a) volume;  h₀ : ∀ a > 0, ∀ (q : Space), 0 ≤ H a q
  --> le : ∀ a > 0, ∀ (q : Space), F a q ≤ H a q;  hc : ∀ a > 0, ∫ (q : Space), H a q ≤ c
  have pos : ∀ᶠ a : ℝ in 𝓝[>] 0, 0 < a := self_mem_nhdsWithin
  refine le_of_tendsto
    (tendsto_integral_filter_of_dominated_convergence _ (pos.mono fun a ha => (he.inf (hi a ha)).1)
      (pos.mono fun a ha => .of_forall fun q => ?_) he.abs (.of_forall fun q => ?_))
    (pos.mono fun a ha => (integral_mono (he.inf (hi a ha)) (hi a ha) inf_le_right).trans (hc a ha))
  --> a : ℝ;  ha : 0 < a;  q : Space  ⊢ ‖(e ⊓ H a) q‖ ≤ |e q|
  · exact abs_le.2 ⟨le_min (neg_abs_le _) ((neg_nonpos.2 (abs_nonneg _)).trans (h₀ a ha q)),
      min_le_of_left_le (le_abs_self _)⟩
  --> q : Space  ⊢ Tendsto (fun n => (e ⊓ H n) q) (𝓝[>] 0) (𝓝 (e q))
  · exact (hF q).min_right.squeeze' tendsto_const_nhds
      (pos.mono fun a ha => min_le_min_left _ (le a ha q)) (.of_forall fun _ => min_le_left _ _)

theorem integral_sum_sum [Fintype ι] {F : ι → ι → Space → ℝ} (h : ∀ i j, Integrable (F i j)) :
    Integrable (∑ i, ∑ j, F i j ·) ∧ ∫ q, ∑ i, ∑ j, F i j q = ∑ i, ∑ j, ∫ q, F i j q := by
  simp only [← Fintype.sum_prod_type']
  --> ⊢ Integrable (fun x => ∑ x_1, F x_1.1 x_1.2 x) volume ∧ ∫ (x : Space), ∑ x_1, F x_1.1 x_1.2 x = ∑ x, ∫ (q : Space), F x.1 x.2 q
  exact ⟨integrable_finsetSum _ fun _ _ => h .., integral_finsetSum _ fun _ _ => h ..⟩

theorem integrableOn_ball {E : Type*} [NormedAddCommGroup E] {f : Space → E} (hf : Continuous f) :
    IntegrableOn f (ball 0 R) :=
  (hf.continuousOn.integrableOn_compact (isCompact_closedBall 0 R)).mono_set ball_subset_closedBall

/-- The inner product of two approximations. -/
theorem norm_inner_sub_inner_le {X : Type} [MeasurableSpace X] {μ : Measure X} {f f' g g' : X → ℂ}
    (h : NormLe μ (fun x => f x - g x) e) (h' : NormLe μ (fun x => f' x - g' x) e')
    (hg : NormLe μ g a) (hg' : NormLe μ g' a') :
    Integrable (fun x => f x * conj (f' x)) μ ∧
    ‖∫ x, f x * conj (f' x) ∂μ - ∫ x, g x * conj (g' x) ∂μ‖ ≤ e * (e' + a') + a * e' := by
  have hf' := ((h'.add hg').congr fun _ => sub_add_cancel ..).conjugate
  --> hf' : NormLe μ (fun x => (starRingEnd ℂ) (f' x)) (e' + a')
  have hi := ((h.add hg).congr fun _ => sub_add_cancel ..).integrable_mul hf'
  --> hi : Integrable (fun x => f x * (starRingEnd ℂ) (f' x)) μ
  refine ⟨hi, le_of_eq_of_le ?_
    (norm_add_le_of_le (h.norm_integral_le hf') (hg.norm_integral_le h'.conjugate))⟩
  --> ⊢ … = ‖∫ (x : X), (f x - g x) * (starRingEnd ℂ) (f' x) ∂μ + ∫ (x : X), g x * (starRingEnd ℂ) (f' x - g' x) ∂μ‖
  rw [← integral_sub hi (hg.integrable_mul hg'.conjugate),
    ← integral_add (h.integrable_mul hf') (hg.integrable_mul h'.conjugate)]
  --> ⊢ ‖∫ (a : X), f a * (starRingEnd ℂ) (f' a) - g a * (starRingEnd ℂ) (g' a) ∂μ‖ = ‖∫ (a : X), (f a - g a) * (starRingEnd ℂ) (f' a) + g a * (starRingEnd ℂ) (f' a - g' a) ∂μ‖
  simp only [map_sub, mul_sub, sub_mul, sub_add_sub_cancel]

-- Left out here: 30 repetitive declarations (HasExpType, norm_cos_le_exp, norm_sin_le_exp, …, hasExpType_bessel).
end Jellium.Math
end Jellium.Math.Analysis.Integrals
section Jellium.Math.Analysis.Band
open MeasureTheory Real Finset Metric
open scoped Shortcuts ComplexConjugate RealInnerProductSpace
namespace Jellium.Math

/-- The function whose unitary Fourier transform is `φ` on the ball of radius `K`, and 0 beyond. -/
noncomputable def synth (K : ℝ) (φ : Space → ℂ) (x : Space) : ℂ :=
  ((√((2 * π) ^ 3))⁻¹ : ℝ) * ∫ k in ball 0 K, φ k * cis ⟪x, k⟫

/-- On the ball of radius `K`, the transform of `f` is within `ε` of `φ`, in the sense of `L²`. -/
structure HasTransform (K : ℝ) (f φ : Space → ℂ) (ε : ℝ) : Prop where
  memLp : MemLp f 2
  continuous : Continuous φ
  test {ψ b} : Continuous ψ → NormLe (volume.restrict (ball 0 K)) ψ b →
    ‖(∫ x, f x * synth K ψ x) - ∫ k in ball 0 K, φ (-k) * ψ k‖ ≤ ε * b

variable {K a b ε ε' r σ : ℝ} {f f' φ ψ F : Space → ℂ}

theorem measurePreserving_ball (K : ℝ) (R : Space ≃ₗᵢ[ℝ] Space) :
    MeasurePreserving R (volume.restrict (ball 0 K)) (volume.restrict (ball 0 K)) := by
  simpa using R.measurePreserving.restrict_preimage (s := ball 0 K) measurableSet_ball

theorem integral_ball_comp (R : Space ≃ₗᵢ[ℝ] Space) (φ : Space → ℂ) :
    ∫ k in ball 0 K, φ k = ∫ k in ball 0 K, φ (R k) :=
  ((measurePreserving_ball K R).integral_comp R.toHomeomorph.measurableEmbedding φ).symm

theorem normLe_ball (K : ℝ) (h : Continuous φ) :
    NormLe (volume.restrict (ball 0 K)) φ √(∫ k in ball 0 K, ‖φ k‖ ^ 2) :=
  ⟨(memLp_two_iff_integrable_sq_norm h.aestronglyMeasurable).2 (integrableOn_ball (by fun_prop)),
    le_rfl⟩

theorem memLp_indicator_ball (K : ℝ) (h : Continuous φ) :
    Integrable ((ball 0 K).indicator φ) ∧ MemLp ((ball 0 K).indicator φ) 2 :=
  ⟨(integrableOn_ball h).integrable_indicator measurableSet_ball,
    (memLp_indicator_iff_restrict measurableSet_ball.nullMeasurableSet).2 (normLe_ball K h).1⟩

theorem integral_conj_mul_self {μ : Measure Space} (f : Space → ℂ) :
    ∫ x, conj (f x) * f x ∂μ = (∫ x, ‖f x‖ ^ 2 ∂μ : ℝ) := by
  simp only [Complex.conj_mul', ← Complex.ofReal_pow, integral_complex_ofReal]

/-- The synthesis is itself a Fourier transform. -/
theorem synth_eq_hat (K : ℝ) (φ : Space → ℂ) :
    synth K φ = fun x => ((√((2 * π) ^ 3))⁻¹ : ℝ) * hat ((ball 0 K).indicator (φ <| -·)) x := by
  ext x
  --> x : Space  ⊢ synth K φ x = ↑(√((2 * π) ^ 3))⁻¹ * hat ((ball 0 K).indicator fun x => φ (-x)) x
  rw [synth, hat, integral_ball_comp (.neg ℝ), ← integral_indicator measurableSet_ball]
  --> ⊢ ↑(√((2 * π) ^ 3))⁻¹ * ∫ (x_1 : Space), (ball 0 K).indicator (fun k => φ ((LinearIsometryEquiv.neg ℝ) k) * cis ⟪x, (LinearIsometryEquiv.neg ℝ) k⟫) x_1 = ↑(√((2 * π) ^ 3))⁻¹ * ∫ (x_1 : Space), fourierWave x x_1 * (ball 0 K).indicator (fun x => φ (-x)) x_1
  simp [← Set.indicator_mul_right _ (fourierWave x), mul_comm (φ _)]
  --> ⊢ ∫ (x_1 : Space), (ball 0 K).indicator (fun k => cis (-⟪x, k⟫) * φ (-k)) x_1 = ∫ (x_1 : Space), (ball 0 K).indicator (fun j => fourierWave x j * φ (-j)) x_1 ∨ √((2 * π) ^ 3) = 0
  simp [fourierWave, cis]

@[fun_prop]
theorem continuous_synth (h : Continuous φ) : Continuous (synth K φ) :=
  synth_eq_hat K φ ▸ (continuous_hat (memLp_indicator_ball K (by fun_prop)).1).const_mul _

theorem conj_synth (x : Space) : conj (synth K φ x) = synth K (fun k => conj (φ k)) (-x) := by
  simp only [synth, map_mul, ← integral_conj, Complex.conj_ofReal, conj_cis, inner_neg_left]

theorem synth_neg (x : Space) : synth K φ (-x) = synth K (φ <| -·) x := by
  rw [synth, integral_ball_comp (.neg ℝ)]; /-> ⊢ ↑(√((2 * π) ^ 3))⁻¹ * ∫ (k : Space) in ball 0 K, φ ((LinearIsometryEquiv.neg ℝ) k) * cis ⟪-x, (LinearIsometryEquiv.neg ℝ) k⟫ = synth K (fun x => φ (-x)) x -/ simp [synth]

/-- Plancherel's theorem. -/
theorem integral_conj_synth_mul (hφ : Continuous φ) (hψ : Continuous ψ) :
    ∫ x, conj (synth K φ x) * synth K ψ x = ∫ k in ball 0 K, conj (φ k) * ψ k := by
  have h := memLp_indicator_ball K (hφ.comp' continuous_neg)
  --> h : Integrable ((ball 0 K).indicator fun x => φ (-x)) volume ∧ MemLp ((ball 0 K).indicator fun x => φ (-x)) 2 volume
  have h' := memLp_indicator_ball K (hψ.comp' continuous_neg)
  --> h' : Integrable ((ball 0 K).indicator fun x => ψ (-x)) volume ∧ MemLp ((ball 0 K).indicator fun x => ψ (-x)) 2 volume
  simp only [synth_eq_hat, map_mul, Complex.conj_ofReal, mul_mul_mul_comm (Complex.ofReal _)]
  --> ⊢ ∫ (x : Space), ↑(√((2 * π) ^ 3))⁻¹ * ↑(√((2 * π) ^ 3))⁻¹ * ((starRingEnd ℂ) (hat ((ball 0 K).indicator fun x => φ (-x)) x) * hat ((ball 0 K).indicator fun x => ψ (-x)) x) = …
  rw [integral_const_mul, integral_conj_hat_mul h.1 h.2 h'.1 h'.2, ← Complex.ofReal_mul, ← mul_inv,
    mul_self_sqrt (by positivity), ← Complex.real_smul, inv_smul_smul₀ (by positivity),
    integral_ball_comp (.neg ℝ), ← integral_indicator measurableSet_ball]
  --> ⊢ ∫ (x : Space), (starRingEnd ℂ) ((ball 0 K).indicator (fun x => φ (-x)) x) * (ball 0 K).indicator (fun x => ψ (-x)) x = ∫ (x : Space), (ball 0 K).indicator (fun k => (starRingEnd ℂ) (φ ((LinearIsometryEquiv.neg ℝ) k)) * ψ ((LinearIsometryEquiv.neg ℝ) k)) x
  exact integral_congr_ae (.of_forall fun k => by by_cases hk : k ∈ ball 0 K <;> simp [hk])

theorem integral_norm_synth_sq (h : Continuous φ) :
    ∫ x, ‖synth K φ x‖ ^ 2 = ∫ k in ball 0 K, ‖φ k‖ ^ 2 := by
  simpa only [integral_conj_mul_self, Complex.ofReal_inj] using integral_conj_synth_mul (K := K) h h

/-- Fourier inversion on a ball. -/
theorem hasTransform_synth (K : ℝ) (h : Continuous φ) : HasTransform K (synth K φ) φ 0 where
  memLp := synth_eq_hat K φ ▸ ((memLp_indicator_ball K (by fun_prop)).elim memLp_hat).const_mul _
  continuous := h
  test hψ _ := by
    --> ⊢ ‖(∫ (x : Space), synth K φ x * synth K ψ✝ x) - ∫ (k : Space) in ball 0 K, φ (-k) * ψ✝ k‖ ≤ 0 * b✝
    simpa [conj_synth, synth_neg, sub_eq_zero] using
      integral_conj_synth_mul (K := K) (φ := fun k => conj (φ (-k))) (by fun_prop) hψ

theorem hasExpType_cis_inner {x ω : Space} (hσ : 0 < σ) (hx : ‖x‖ ≤ r) (hω : ‖ω‖ = 1) :
    HasExpType σ r 1 fun t => cis ⟪t • ω, x⟫ :=
  (hasExpType_fourierWave hσ ((norm_neg x).trans_le hx) hω).congr
    fun _ => by simp [fourierWave, cis]

/-- On a ball, the `L²` norm bounds the `L¹` norm. -/
theorem integral_norm_ball_le (hK : 0 ≤ K) (h : NormLe (volume.restrict (ball 0 K)) φ b) :
    (√((2 * π) ^ 3))⁻¹ * ∫ k in ball 0 K, ‖φ k‖ ≤ √(K ^ 3 * (1 / (6 * π ^ 2))) * b := by
  have := (normLe_ball K (continuous_const (y := 1))).integral_norm_mul_le h
  --> this : ∫ (x : Space) in ball 0 K, ‖1 * φ x‖ ≤ √(∫ (k : Space) in ball 0 K, ‖1‖ ^ 2) * b
  simp only [one_mul] at this
  --> this : ∫ (x : Space) in ball 0 K, ‖φ x‖ ≤ √(∫ (k : Space) in ball 0 K, ‖1‖ ^ 2) * b
  refine (mul_le_mul_of_nonneg_left this (by positivity)).trans_eq ?_
  --> ⊢ (√((2 * π) ^ 3))⁻¹ * (√(∫ (k : Space) in ball 0 K, ‖1‖ ^ 2) * b) = √(K ^ 3 * (1 / (6 * π ^ 2))) * b
  rw [← mul_assoc, ← sqrt_inv, ← sqrt_mul (by positivity)]
  --> ⊢ √(((2 * π) ^ 3)⁻¹ * ∫ (k : Space) in ball 0 K, ‖1‖ ^ 2) * b = √(K ^ 3 * (1 / (6 * π ^ 2))) * b
  congr 2
  --> ⊢ ((2 * π) ^ 3)⁻¹ * ∫ (k : Space) in ball 0 K, ‖1‖ ^ 2 = K ^ 3 * (1 / (6 * π ^ 2))
  simp [Measure.real, hK, show 0 ≤ π * 4 / 3 by positivity]
  --> ⊢ ((2 * π) ^ 3)⁻¹ * (K ^ 3 * (π * 4 / 3)) = K ^ 3 * ((π ^ 2)⁻¹ * 6⁻¹)
  field

/-- The easy half of the theorem of Paley and Wiener. -/
theorem hasExpType_synth {ω : Space} (hσ : 0 < σ) (hK : 0 ≤ K) (hφ : Continuous φ)
    (h : NormLe (volume.restrict (ball 0 K)) φ b) (hω : ‖ω‖ = 1) :
    HasExpType σ K (√(K ^ 3 * (1 / (6 * π ^ 2))) * b) fun t => synth K φ (t • ω) :=
  ((HasExpType.integral hσ (ae_restrict_of_forall_mem measurableSet_ball fun k hk =>
      (hasExpType_cis_inner hσ (mem_ball_zero_iff.1 hk).le hω).const_mul (le_refl ‖φ k‖))
    (by fun_prop) (integrableOn_ball (by fun_prop))).real_mul _).mono le_rfl <| by
      --> ⊢ |(√((2 * π) ^ 3))⁻¹| * ∫ (x : Space) in ball 0 K, ‖φ x‖ * 1 ≤ √(K ^ 3 * (1 / (6 * π ^ 2))) * b
      simpa [abs_of_nonneg] using integral_norm_ball_le hK h

/-- The expansion of a squared distance in `L²`. -/
theorem integral_norm_sub_conj_sq {μ : Measure Space} {f g : Space → ℂ} (hf : MemLp f 2 μ)
    (hg : MemLp g 2 μ) :
    ∫ x, ‖f x - conj (g x)‖ ^ 2 ∂μ =
      (∫ x, ‖f x‖ ^ 2 ∂μ) + (∫ x, ‖g x‖ ^ 2 ∂μ) - 2 * (∫ x, f x * g x ∂μ).re := by
  have f₂ : NormLe μ f _ := ⟨hf, le_rfl⟩
  --> f₂ : NormLe μ f √(∫ (x : Space), ‖f x‖ ^ 2 ∂μ)
  have g₂ : NormLe μ g _ := ⟨hg, le_rfl⟩
  --> g₂ : NormLe μ g √(∫ (x : Space), ‖g x‖ ^ 2 ∂μ)
  rw [← RCLike.re_to_complex, ← integral_re (f₂.integrable_mul g₂), ← integral_const_mul,
    ← integral_add f₂.integrable_sq g₂.integrable_sq,
    ← integral_sub
      (f₂.integrable_sq.fun_add g₂.integrable_sq) ((f₂.integrable_mul g₂).re.const_mul _)]
  --> ⊢ … = ∫ (a : Space), ‖f a‖ ^ 2 + ‖g a‖ ^ 2 - 2 * RCLike.re (f a * g a) ∂μ
  simp only [Complex.sq_norm, Complex.normSq_sub, Complex.normSq_conj, Complex.conj_conj,
    RCLike.re_to_complex]

/-- The squared distance from a band-limited function. -/
theorem integral_rest_eq {φ : Space → ℝ} (hF : MemLp F 2) (hφ : Continuous fun k => (φ k : ℂ)) :
    ∫ x, ‖(F - synth K (φ ·)) x‖ ^ 2 = (∫ x, ‖F x‖ ^ 2) + (∫ k in ball 0 K, ‖(φ k : ℂ)‖ ^ 2) -
      2 * (∫ x, F x * synth K (fun k => φ (-k)) x).re := by
  have := integral_norm_sub_conj_sq hF (hasTransform_synth K hφ).1.star
  --> this : ∫ (x : Space), ‖F x - (starRingEnd ℂ) (star (synth K fun k => ↑(φ k)) x)‖ ^ 2 ∂volume = ∫ (x : Space), ‖F x‖ ^ 2 ∂volume + ∫ (x : Space), ‖star (synth K fun k => ↑(φ k)) x‖ ^ 2 ∂volume - 2 * (∫ (x : Space), F x * star (synth K fun k => ↑(φ k)) x ∂volume).re
  simp only [Pi.star_apply, norm_star, integral_norm_synth_sq hφ] at this
  --> this : ∫ (x : Space), ‖F x - (starRingEnd ℂ) (star (synth K (fun k => ↑(φ k)) x))‖ ^ 2 ∂volume = (∫ (x : Space), ‖F x‖ ^ 2 ∂volume + ∫ (k : Space) in ball 0 K, ‖↑(φ k)‖ ^ 2) - 2 * (∫ (x : Space), F x * star (synth K (fun k => ↑(φ k)) x) ∂volume).re
  simpa [conj_synth, synth_neg] using this

/-! ### The transform on all of space -/

/-- The unitary Fourier transform. -/
noncomputable def unitHat (f : Space → ℂ) (q : Space) : ℂ := ((√((2 * π) ^ 3))⁻¹ : ℝ) * hat f q

/-- The factor of the unitary Fourier transform. -/
scoped notation "𝔰" => (((√((2 * π) ^ 3))⁻¹ : ℝ) : ℂ)

variable (x k p : Space)

theorem unit_factor_sq : 𝔰 * 𝔰 = (((2 * π) ^ 3)⁻¹ : ℝ) := by
  rw [← Complex.ofReal_mul, ← mul_inv, mul_self_sqrt (by positivity)]

theorem continuous_unitHat (h : Integrable f) : Continuous (unitHat f) :=
  (continuous_hat h).const_mul _

theorem unitHat_eq (f : Space → ℂ) : unitHat f p = ∫ x, f x * (𝔰 * cis ⟪x, -p⟫) := by
  simp only [unitHat, hat, ← integral_const_mul, inner_neg_right, real_inner_comm p]
  --> ⊢ ∫ (a : Space), ↑(√((2 * π) ^ 3))⁻¹ * (fourierWave p a * f a) = ∫ (x : Space), f x * (↑(√((2 * π) ^ 3))⁻¹ * cis (-⟪p, x⟫))
  exact congrArg _ (funext fun x => (mul_rotate' ..).symm)

theorem unitHat_mul_cis : unitHat (fun x => f x * cis ⟪x, k⟫) p = unitHat f (p - k) := by
  simp only [unitHat_eq, neg_sub, sub_eq_add_neg k, inner_add_right, cis_add, mul_assoc,
    mul_left_comm 𝔰]

theorem unitHat_mul_const (c : ℂ) : unitHat (f · * c) p = unitHat f p * c := by
  simp only [unitHat_eq, mul_right_comm _ c, integral_mul_const]

theorem unitHat_sub (h : Integrable f) (h' : Integrable f') :
    unitHat (fun x => f x - f' x) p = unitHat f p - unitHat f' p := by
  simp only [unitHat, hat_sub h h', mul_sub]

theorem synth_mul_const (c : ℂ) : synth K (φ · * c) x = synth K φ x * c := by
  simp only [synth, mul_right_comm _ c, integral_mul_const, ← mul_assoc]

theorem synth_sub (h : Continuous φ := by fun_prop) (h' : Continuous ψ := by fun_prop) :
    synth K (fun k => φ k - ψ k) x = synth K φ x - synth K ψ x := by
  simp only [synth, sub_mul, ← mul_sub]
  --> ⊢ ↑(√((2 * π) ^ 3))⁻¹ * ∫ (k : Space) in ball 0 K, φ k * cis ⟪x, k⟫ - ψ k * cis ⟪x, k⟫ = ↑(√((2 * π) ^ 3))⁻¹ * ((∫ (k : Space) in ball 0 K, φ k * cis ⟪x, k⟫) - ∫ (k : Space) in ball 0 K, ψ k * cis ⟪x, k⟫)
  rw [integral_sub] <;> exact integrableOn_ball (by fun_prop)

theorem integral_unitHat_mul (hi : Integrable f) (hψ : Continuous ψ) :
    ∫ k in ball 0 K, unitHat f k * ψ k = ∫ x, f x * synth K (ψ <| -·) x := by
  simp only [synth_eq_hat, neg_neg, unitHat, mul_assoc, mul_left_comm (f _), integral_const_mul,
    ← integral_hat_mul hi (memLp_indicator_ball K hψ).1, ← Set.indicator_mul_right,
    integral_indicator measurableSet_ball]

theorem integral_mul_synth_eq (hi : Integrable f) (hψ : Continuous ψ) :
    ∫ x, f x * synth K ψ x = ∫ k in ball 0 K, unitHat f (-k) * ψ k := by
  rw [integral_ball_comp (.neg ℝ)]
  --> ⊢ ∫ (x : Space), f x * synth K ψ x = ∫ (k : Space) in ball 0 K, unitHat f (-(LinearIsometryEquiv.neg ℝ) k) * ψ ((LinearIsometryEquiv.neg ℝ) k)
  simpa using (integral_unitHat_mul (K := K) hi (hψ.comp' continuous_neg)).symm

/-- Plancherel's theorem for the synthesis. -/
theorem normLe_synth (hφ : Continuous φ) (h : NormLe (volume.restrict (ball 0 K)) φ a) :
    NormLe volume (synth K φ) a :=
  ⟨(hasTransform_synth K hφ).1, integral_norm_synth_sq hφ ▸ h.2⟩

/-- Plancherel's theorem. -/
theorem normLe_unitHat (h : NormLe volume f a) (hi : Integrable f) : NormLe volume (unitHat f) a :=
  ((h.hat hi).const_mul (Complex.norm_of_nonneg (by positivity)).le).mono
    (inv_mul_cancel_left₀ (by positivity) _).le

/-- The norm beyond a band is at most the distance to any function of the band. -/
theorem normLe_compl_ball {φ : Space → ℝ} (hi : Integrable f) (hf : MemLp f 2)
    (hφ : Continuous fun k => (φ k : ℂ)) (K : ℝ) :
    NormLe (volume.restrict (ball 0 K)ᶜ) (unitHat f) √(∫ x, ‖(f - synth K (φ ·)) x‖ ^ 2) := by
  have all := normLe_unitHat ⟨hf, le_rfl⟩ hi
  --> all : NormLe volume (unitHat f) √(∫ (x : Space), ‖f x‖ ^ 2)
  have total := all.integral_le
  --> total : ∫ (x : Space), ‖unitHat f x‖ ^ 2 ≤ √(∫ (x : Space), ‖f x‖ ^ 2) ^ 2
  rw [sq_sqrt (by positivity),
    ← integral_add_compl (measurableSet_ball (x := 0) (ε := K)) all.integrable_sq] at total
  --> total : (∫ (x : Space) in ball 0 K, ‖unitHat f x‖ ^ 2) + ∫ (x : Space) in (ball 0 K)ᶜ, ‖unitHat f x‖ ^ 2 ≤ ∫ (x : Space), ‖f x‖ ^ 2
  have band := (integral_nonneg fun _ => sq_nonneg _).trans_eq
    (integral_norm_sub_conj_sq (all.1.restrict _) (normLe_ball K hφ).1)
  --> band : 0 ≤ ∫ (x : Space) in ball 0 K, ‖unitHat f x‖ ^ 2 ∂volume + ∫ (x : Space) in ball 0 K, ‖↑(φ x)‖ ^ 2 ∂volume - 2 * (∫ (x : Space) in ball 0 K, unitHat f x * ↑(φ x) ∂volume).re
  rw [integral_unitHat_mul hi hφ] at band
  --> band : 0 ≤ … - 2 * (∫ (x : Space), f x * synth K (fun x => ↑(φ (-x))) x).re
  rw [integral_rest_eq hf hφ]
  --> ⊢ NormLe (volume.restrict (ball 0 K)ᶜ) (unitHat f) √(((∫ (x : Space), ‖f x‖ ^ 2) + ∫ (k : Space) in ball 0 K, ‖↑(φ k)‖ ^ 2) - 2 * (∫ (x : Space), f x * synth K (fun k => ↑(φ (-k))) x).re)
  exact .of_sq_le all.1.aestronglyMeasurable.restrict all.integrable_sq.restrict
    (.of_forall fun _ => le_rfl) (by linarith)

theorem hasTransform_unitHat (K : ℝ) (hi : Integrable f) (h : MemLp f 2) :
    HasTransform K f (unitHat f) 0 :=
  ⟨h, continuous_unitHat hi, fun hψ _ => by simp [integral_mul_synth_eq hi hψ]⟩

namespace HasTransform

variable (h : HasTransform K f φ ε)
include h

theorem nonneg : 0 ≤ ε :=
  mul_one ε ▸ (norm_nonneg _).trans (h.test continuous_const (NormLe.zero.mono zero_le_one))

theorem const_mul (z : ℂ) : HasTransform K (z * f ·) (z * φ ·) (‖z‖ * ε) :=
  ⟨h.1.const_mul z, h.2.const_mul z, fun hψ hb => by
    --> ⊢ ‖(∫ (x : Space), z * f x * synth K ψ✝ x) - ∫ (k : Space) in ball 0 K, z * φ (-k) * ψ✝ k‖ ≤ ‖z‖ * ε * b✝
    simpa only [mul_assoc, integral_const_mul, mul_sub] using
      norm_mul_le_of_le (le_refl ‖z‖) (h.test hψ hb)⟩

/-- The transform is linear, so the errors of a difference add up. -/
theorem sub (h' : HasTransform K f' ψ ε') :
    HasTransform K (fun x => f x - f' x) (fun k => φ k - ψ k) (ε + ε') := by
  obtain ⟨hf, hφ, test⟩ := h
  --> hf : MemLp f 2 volume;  hφ : Continuous φ
  --> test : ∀ {ψ : Space → ℂ} {b : ℝ}, Continuous ψ → NormLe (volume.restrict (ball 0 K)) ψ b → ‖(∫ (x : Space), f x * synth K ψ x) - ∫ (k : Space) in ball 0 K, φ (-k) * ψ k‖ ≤ ε * b
  obtain ⟨hf', hψ, test'⟩ := h'
  --> hf' : MemLp f' 2 volume;  hψ : Continuous ψ
  --> test' : ∀ {ψ_1 : Space → ℂ} {b : ℝ}, Continuous ψ_1 → NormLe (volume.restrict (ball 0 K)) ψ_1 b → ‖(∫ (x : Space), f' x * synth K ψ_1 x) - ∫ (k : Space) in ball 0 K, ψ (-k) * ψ_1 k‖ ≤ ε' * b
  refine ⟨hf.sub hf', hφ.sub hψ, fun hχ hb => ?_⟩
  --> hχ : Continuous ψ✝;  hb : NormLe (volume.restrict (ball 0 K)) ψ✝ b✝
  --> ⊢ ‖(∫ (x : Space), (f x - f' x) * synth K ψ✝ x) - ∫ (k : Space) in ball 0 K, (φ (-k) - ψ (-k)) * ψ✝ k‖ ≤ (ε + ε') * b✝
  simp only [sub_mul, add_mul]
  --> ⊢ ‖(∫ (x : Space), f x * synth K ψ✝ x - f' x * synth K ψ✝ x) - ∫ (k : Space) in ball 0 K, φ (-k) * ψ✝ k - ψ (-k) * ψ✝ k‖ ≤ ε * b✝ + ε' * b✝
  rw [integral_sub, integral_sub, sub_sub_sub_comm]
  --> ⊢ ‖((∫ (a : Space), f a * synth K ψ✝ a) - ∫ (a : Space) in ball 0 K, φ (-a) * ψ✝ a) - ((∫ (a : Space), f' a * synth K ψ✝ a) - ∫ (a : Space) in ball 0 K, ψ (-a) * ψ✝ a)‖ ≤ ε * b✝ + ε' * b✝
  · exact norm_sub_le_of_le (test hχ hb) (test' hχ hb)
  --> ⊢ Integrable (fun k => φ (-k) * ψ✝ k) (volume.restrict (ball 0 K))
  iterate 2 exact integrableOn_ball (by fun_prop)
  --> ⊢ Integrable (fun x => f x * synth K ψ✝ x) volume
  all_goals exact MemLp.integrable_mul (p := 2) ‹_› (hasTransform_synth K hχ).1

/-- Bessel's inequality, for an approximate transform. -/
theorem bessel (hf : NormLe volume f a) : NormLe (volume.restrict (ball 0 K)) φ (a + ε) := by
  have c : Continuous fun k => conj (φ (-k)) := (h.2.comp continuous_neg).star
  refine .of_dual (normLe_ball K h.2).1 (add_nonneg hf.nonneg h.nonneg) fun b hb => ?_
  --> b : ℝ;  hb : NormLe (volume.restrict (ball 0 K)) φ b
  --> ⊢ ‖∫ (x : Space) in ball 0 K, (starRingEnd ℂ) (φ x) * φ x‖ ≤ b * (a + ε)
  replace hb := hb.conjugate.comp (measurePreserving_ball K (.neg ℝ))
  --> hb : NormLe (volume.restrict (ball 0 K)) (fun z => (starRingEnd ℂ) (φ ((LinearIsometryEquiv.neg ℝ) z))) b
  have key := norm_sub_le_of_le (hf.norm_integral_le (normLe_synth c hb)) (h.test c hb)
  --> key : ‖(∫ (x : Space), f x * synth K (fun k => (starRingEnd ℂ) (φ (-k))) x) - ((∫ (x : Space), f x * synth K (fun k => (starRingEnd ℂ) (φ (-k))) x) - ∫ (k : Space) in ball 0 K, φ (-k) * (starRingEnd ℂ) (φ (-k)))‖ ≤ a * b + ε * b
  rw [integral_ball_comp (.neg ℝ), mul_comm b, add_mul]
  --> ⊢ ‖∫ (k : Space) in ball 0 K, (starRingEnd ℂ) (φ ((LinearIsometryEquiv.neg ℝ) k)) * φ ((LinearIsometryEquiv.neg ℝ) k)‖ ≤ a * b + ε * b
  simpa [mul_comm (conj _)] using key

theorem of_near (near : NormLe volume (fun x => f x - f' x) a) : HasTransform K f' φ (ε + a) := by
  simpa using h.sub (ψ := 0) (ε' := a) ⟨near.1, continuous_zero,
    fun hψ hb => by simpa using near.norm_integral_le (normLe_synth hψ hb)⟩

-- Left out here: 47 repetitive declarations (integralLe_indicator, integralLe_inv_pow_four, volume_bipolar_le, …, exists_hilbertSpace).
end HasTransform
end Jellium.Math
end Jellium.Math.Analysis.Band
section Jellium.Math.Analysis.SchurMultiplier
open MeasureTheory Finset
open scoped Shortcuts ComplexConjugate ComplexOrder ComplexInnerProductSpace
namespace Jellium.Math
variable {X ι : Type} [MeasurableSpace X]

/-- `f` is the covariance of two random functions whose variances are at most `c`. -/
def Factors (f : X → X → ℂ) (c : ℝ) : Prop :=
  ∃ K : Bool → Bool → X → X → ℂ, IsCovariance K ∧ (∀ i x, ‖K i i x x‖ ≤ c) ∧ K true false = f

namespace Factors

variable {f g : X → X → ℂ} {a b : ℝ} {z : ℂ}

theorem zero : Factors (fun _ _ : X => 0) 0 :=
  ⟨fun _ _ _ _ => 0, ⟨⟨by simp⟩, fun _ _ => .const 0⟩, by simp, rfl⟩

theorem congr (h : Factors f a) (e : ∀ x y, f x y = g x y) : Factors g a := funext₂ e ▸ h

theorem mono (h : Factors f a) (hab : a ≤ b) : Factors f b :=
  h.imp fun _ h => ⟨h.1, fun i x => (h.2.1 i x).trans hab, h.2.2⟩

/-- A positive kernel between two families of points, from a class on which it is measurable. -/
theorem of_isPSD {Z : Type} {K : Z → Z → ℂ} (h : IsPSD K) (good : (X → Z) → Prop)
    (hm : ∀ α β, good α → good β → Measurable fun p : X × X => K (α p.1) (β p.2)) {α β : X → Z}
    (hα : good α) (hβ : good β) (ha : ∀ x, (K (α x) (α x)).re ≤ a)
    (hb : ∀ x, (K (β x) (β x)).re ≤ b) : Factors (fun x y => K (α x) (β y)) (√a * √b) := by
  by_cases h₀ : √a * √b = 0
  --> h₀ : √a * √b = 0
  · exact h₀ ▸ zero.congr fun x y => (norm_le_zero_iff.1 (h₀ ▸ h.norm_le (ha x) (hb y))).symm
  --> h₀ : ¬√a * √b = 0
  obtain ⟨a₀, b₀⟩ := mul_ne_zero_iff.1 h₀
  -- Rescale the two families, so that their variances have the same bound.
  --> a₀ : √a ≠ 0;  b₀ : √b ≠ 0
  let γ (i : Bool) := cond i α β
  let s (i : Bool) := √(cond i a b)
  have hγ : ∀ i, good (γ i) := Bool.rec hβ hα
  have hs : ∀ i, s i ≠ 0 := Bool.rec b₀ a₀
  have diag : ∀ i x, (K (γ i x) (γ i x)).re ≤ cond i a b := Bool.rec hb ha
  have le (i j x y) : ‖(√a * √b / (s i * s j) : ℝ) * K (γ i x) (γ j y)‖ ≤ √a * √b :=
    (norm_mul_le_of_le (Complex.norm_of_nonneg (by positivity)).le
      (h.norm_le (diag i x) (diag j y))).trans_eq (div_mul_cancel₀ _ (mul_ne_zero (hs i) (hs j)))
  refine ⟨fun i j x y => (√a * √b / (s i * s j) : ℝ) * K (γ i x) (γ j y),
    ⟨?_, fun i j => ⟨(hm _ _ (hγ i) (hγ j)).const_mul _, _, fun p => le i j p.1 p.2⟩⟩,
    fun i x => le i i x x, ?_⟩
  --> ⊢ IsPSD fun x y => ↑(√a * √b / (s x.1 * s y.1)) * K (γ x.1 x.2) (γ y.1 y.2)
  · refine (((h.comp fun x : Bool × X => γ x.1 x.2).scale fun x => ((s x.1)⁻¹ : ℝ)).const_mul
      (a := √a * √b) (by positivity)).congr fun x y => ?_
    --> x y : Bool × X
    --> ⊢ ↑(√a * √b) * (↑(s x.1)⁻¹ * (starRingEnd ℂ) ↑(s y.1)⁻¹ * K (γ x.1 x.2) (γ y.1 y.2)) = …
    rw [Complex.conj_ofReal]; push_cast; /-> ⊢ ↑√a * ↑√b * ((↑(s x.1))⁻¹ * (↑(s y.1))⁻¹ * K (γ x.1 x.2) (γ y.1 y.2)) = ↑√a * ↑√b / (↑(s x.1) * ↑(s y.1)) * K (γ x.1 x.2) (γ y.1 y.2) -/ ring
  --> ⊢ (fun i j x y => ↑(√a * √b / (s i * s j)) * K (γ i x) (γ j y)) true false = fun x y => K (α x) (β y)
  · simp only [s, γ, cond, div_self h₀, Complex.ofReal_one, one_mul]

theorem const (h : ‖z‖ ≤ a) : Factors (fun _ _ : X => z) a :=
  ((of_isPSD (a := ‖z‖ ^ 2) (b := 1) (.rankOne id) Measurable (fun _ _ _ _ => by fun_prop)
    (measurable_const (a := z)) (measurable_const (a := 1))
    (by simp [Complex.mul_conj', ← Complex.ofReal_pow]) (by simp)).congr (by simp)).mono (by simpa)

theorem add : Factors f a → Factors g b → Factors (fun x y => f x y + g x y) (a + b) := by
  rintro ⟨K, h, d, rfl⟩ ⟨L, h', d', rfl⟩
  --> K : Bool → Bool → X → X → ℂ;  h : IsCovariance K;  d : ∀ (i : Bool) (x : X), ‖K i i x x‖ ≤ a
  --> L : Bool → Bool → X → X → ℂ;  h' : IsCovariance L;  d' : ∀ (i : Bool) (x : X), ‖L i i x x‖ ≤ b
  --> ⊢ Factors (fun x y => K true false x y + L true false x y) (a + b)
  exact ⟨fun i j x y => K i j x y + L i j x y,
    ⟨h.isPSD.add h'.isPSD, fun i j => (h.isBdd i j).add (h'.isBdd i j)⟩,
    fun i x => norm_add_le_of_le (d i x) (d' i x), rfl⟩

/-- A product of kernels factors through the tensor product of their spaces. -/
theorem mul : Factors f a → Factors g b → Factors (fun x y => f x y * g x y) (a * b) := by
  rintro ⟨K, h, d, rfl⟩ ⟨L, h', d', rfl⟩
  --> K : Bool → Bool → X → X → ℂ;  h : IsCovariance K;  d : ∀ (i : Bool) (x : X), ‖K i i x x‖ ≤ a
  --> L : Bool → Bool → X → X → ℂ;  h' : IsCovariance L;  d' : ∀ (i : Bool) (x : X), ‖L i i x x‖ ≤ b
  --> ⊢ Factors (fun x y => K true false x y * L true false x y) (a * b)
  exact ⟨fun i j x y => K i j x y * L i j x y,
    ⟨h.isPSD.mul h'.isPSD, fun i j => (h.isBdd i j).mul (h'.isBdd i j)⟩,
    fun i x => norm_mul_le_of_le (d i x) (d' i x), rfl⟩

theorem const_mul (h : Factors f a) (hz : ‖z‖ ≤ b) : Factors (fun x y => z * f x y) (b * a) :=
  (const hz).mul h

theorem sum {s : Finset ι} {f : ι → X → X → ℂ} {a : ι → ℝ} (h : ∀ i ∈ s, Factors (f i) (a i)) :
    Factors (fun x y => ∑ i ∈ s, f i x y) (∑ i ∈ s, a i) := by
  induction s using Finset.cons_induction with
  --> h : ∀ i ∈ ∅, Factors (f i) (a i)  ⊢ Factors (fun x y => ∑ i ∈ ∅, f i x y) (∑ i ∈ ∅, a i)
  | empty => exact zero
  | cons i s _ ih =>
    --> i : ι;  h✝ : i ∉ s
    --> ih : (∀ i ∈ s, Factors (f i) (a i)) → Factors (fun x y => ∑ i ∈ s, f i x y) (∑ i ∈ s, a i)
    --> h : ∀ i_1 ∈ cons i s h✝, Factors (f i_1) (a i_1)
    --> ⊢ Factors (fun x y => ∑ i ∈ cons i s h✝, f i x y) (∑ i ∈ cons i s h✝, a i)
    rw [forall_mem_cons] at h
    --> h : Factors (f i) (a i) ∧ ∀ x ∈ s, Factors (f x) (a x)
    simpa only [sum_cons] using h.1.add (ih h.2)

/-- The adjoint kernel. -/
theorem adjoint (h : Factors f a) : Factors (fun x y => conj (f y x)) a := by
  obtain ⟨K, h, d, rfl⟩ := h
  --> K : Bool → Bool → X → X → ℂ;  h : IsCovariance K;  d : ∀ (i : Bool) (x : X), ‖K i i x x‖ ≤ a
  --> ⊢ Factors (fun x y => (starRingEnd ℂ) (K true false y x)) a
  exact ⟨fun i j => K (!i) (!j),
    ⟨h.isPSD.comp fun x : Bool × X => (!x.1, x.2), fun _ _ => h.isBdd _ _⟩,
    fun _ => d _, funext₂ fun x y => (h.isPSD.conj_eq (true, y) (false, x)).symm⟩

theorem isBdd : Factors f a → IsBdd fun p : X × X => f p.1 p.2
  | ⟨_, h, _, e⟩ => e ▸ h.isBdd _ _

theorem norm_le : Factors f a → ∀ x y, ‖f x y‖ ≤ a
  | ⟨_, h, d, e⟩, x, y =>
    e ▸ h.isPSD.norm_le_of_diag (fun _ => (Complex.re_le_norm _).trans (d ..)) (true, x) (false, y)

-- Left out here: 26 repetitive declarations (_aux_Proof___elabRules_Jellium_tacticAssertion_1, _aux_Proof___macroRules_Jellium_tacticAssertions_1, laguerreFun, …, up_assoc_legendre_eq).
end Factors
end Jellium.Math
end Jellium.Math.Analysis.SchurMultiplier
section Jellium.Math.Special.SelectionRules
open MeasureTheory Finset Real
open scoped Shortcuts Polynomial
namespace Jellium.Math
variable {a b m n L : ℕ} {ρ Φ : ℝ} {F G : ℝ → ℂ} {s s' : Finset ℕ} {x y : ℕ → ℝ}

/-- The matrix element of `F` between the degrees `a` and `b`, at the order `m`. -/
noncomputable def element (F : ℝ → ℂ) (a b m : ℕ) : ℂ :=
  ∫ c in -1..1, F c * (assocLegendre a m c * assocLegendre b m c : ℝ)

@[fun_prop] theorem continuous_assocLegendre : Continuous (assocLegendre a m) := by
  unfold assocLegendre
  --> ⊢ Continuous fun t => √(1 - t ^ 2) ^ m * gegenbauer m (a - m) t 1 / √(gegenbauerNorm m (a - m))
  fun_prop

theorem element_sub (hF : Continuous F) (hG : Continuous G) :
    element (F - G) a b m = element F a b m - element G a b m := by
  simp only [element, Pi.sub_apply, sub_mul]
  --> ⊢ ∫ (c : ℝ) in -1..1, F c * ↑(assocLegendre a m c * assocLegendre b m c) - G c * ↑(assocLegendre a m c * assocLegendre b m c) = (∫ (c : ℝ) in -1..1, F c * ↑(assocLegendre a m c * assocLegendre b m c)) - ∫ (c : ℝ) in -1..1, G c * ↑(assocLegendre a m c * assocLegendre b m c)
  apply intervalIntegral.integral_sub <;> exact Continuous.intervalIntegrable (by fun_prop) ..

/-- The bilinear form of the matrix elements is an integral. -/
theorem sum_element (hF : Continuous F) :
    ∑ b ∈ s', (∑ a ∈ s, element F a b m * x a) * y b =
      ∫ c in -1..1,
        F c * ((∑ a ∈ s, x a * assocLegendre a m c) * ∑ b ∈ s', y b * assocLegendre b m c : ℝ) := by
  simp only [mul_sum]
  --> ⊢ … = ∫ (c : ℝ) in -1..1, F c * ↑(∑ i ∈ s', … * (y i * assocLegendre i m c))
  simp only [sum_mul, ← sum_product' s' s, Complex.ofReal_sum, mul_sum]
  --> ⊢ ∑ x_1 ∈ s' ×ˢ s, element F x_1.2 x_1.1 m * ↑(x x_1.2) * ↑(y x_1.1) = ∫ (c : ℝ) in -1..1, ∑ i ∈ s' ×ˢ s, F c * ↑(x i.2 * assocLegendre i.2 m c * (y i.1 * assocLegendre i.1 m c))
  rw [intervalIntegral.integral_finsetSum fun _ _ => Continuous.intervalIntegrable (by fun_prop) ..]
  --> ⊢ … = ∑ i ∈ s' ×ˢ s, ∫ (x_1 : ℝ) in -1..1, F x_1 * ↑(x i.2 * assocLegendre i.2 m x_1 * (y i.1 * assocLegendre i.1 m x_1))
  simp only [element, ← intervalIntegral.integral_mul_const, Complex.ofReal_mul]
  --> ⊢ ∑ x_1 ∈ s' ×ˢ s, ∫ (x_2 : ℝ) in -1..1, F x_2 * (↑(assocLegendre x_1.2 m x_2) * ↑(assocLegendre x_1.1 m x_2)) * ↑(x x_1.2) * ↑(y x_1.1) = ∑ x_1 ∈ s' ×ˢ s, ∫ (x_2 : ℝ) in -1..1, F x_2 * (↑(x x_1.2) * ↑(assocLegendre x_1.2 m x_2) * (↑(y x_1.1) * ↑(assocLegendre x_1.1 m x_2)))
  exact sum_congr rfl fun _ _ => intervalIntegral.integral_congr fun c _ => by ring

/-- The norm of the matrix is at most that of the function. -/
theorem norm_sum_element_le (hF : Continuous F) (le : ∀ c ∈ Set.Icc (-1) 1, ‖F c‖ ≤ Φ)
    (hs : ∀ a ∈ s, m ≤ a) (hs' : ∀ b ∈ s', m ≤ b) :
    ‖∑ b ∈ s', (∑ a ∈ s, element F a b m * x a) * y b‖ ≤
      Φ * (√(∑ a ∈ s, x a ^ 2) * √(∑ b ∈ s', y b ^ 2)) := by
  let f (s : Finset ℕ) (x : ℕ → ℝ) (c : ℝ) := ∑ a ∈ s, x a * assocLegendre a m c
  -- The polar factors of one order are orthonormal, so the claim is Cauchy–Schwarz for an integral.
  have square {s} (h : ∀ a ∈ s, m ≤ a) (x) :
      ∫ c in Set.Ioc (-1) 1, f s x c ^ 2 = ∑ a ∈ s, x a ^ 2 := by
    have := sum_element (s := s) (s' := s) (x := x) (y := x) (m := m) continuous_one
    --> this : ∑ b ∈ s, (∑ a ∈ s, element 1 a b m * ↑(x a)) * ↑(x b) = ∫ (c : ℝ) in -1..1, 1 c * ↑((∑ a ∈ s, x a * assocLegendre a m c) * ∑ b ∈ s, x b * assocLegendre b m c)
    simp only [element, Pi.one_apply, one_mul, intervalIntegral.integral_ofReal,
      ← Complex.ofReal_mul, ← Complex.ofReal_sum, Complex.ofReal_inj] at this
    --> this : ∑ i ∈ s, (∑ i_1 ∈ s, (∫ (x : ℝ) in -1..1, assocLegendre i_1 m x * assocLegendre i m x) * x i_1) * x i = ∫ (x_1 : ℝ) in -1..1, (∑ a ∈ s, x a * assocLegendre a m x_1) * ∑ a ∈ s, x a * assocLegendre a m x_1
    simp only [← intervalIntegral.integral_of_le (neg_le_self zero_le_one), f, sq, ← this]
    --> ⊢ ∑ i ∈ s, (∑ i_1 ∈ s, (∫ (x : ℝ) in -1..1, assocLegendre i_1 m x * assocLegendre i m x) * x i_1) * x i = ∑ x_1 ∈ s, x x_1 * x x_1
    simp +contextual [integral_assocLegendre_mul, h]
  have mem (s x) : MemLp (f s x) (.ofReal 2) (volume.restrict (.Ioc (-1) 1)) := by
    simpa using (memLp_two_iff_integrable_sq (f := f s x) (by fun_prop)).2
      (Continuous.integrableOn_Ioc (by fun_prop))
  have schwarz := integral_mul_norm_le_Lp_mul_Lq .two_two (mem s x) (mem s' y)
  --> schwarz : ∫ (a : ℝ) in Set.Ioc (-1) 1, ‖f s x a‖ * ‖f s' y a‖ ≤ (∫ (a : ℝ) in Set.Ioc (-1) 1, ‖f s x a‖ ^ 2) ^ (1 / 2) * (∫ (a : ℝ) in Set.Ioc (-1) 1, ‖f s' y a‖ ^ 2) ^ (1 / 2)
  simp only [← sqrt_eq_rpow, rpow_two, norm_eq_abs, sq_abs, square hs, square hs'] at schwarz
  --> schwarz : ∫ (a : ℝ) in Set.Ioc (-1) 1, |f s x a| * |f s' y a| ≤ √(∑ a ∈ s, x a ^ 2) * √(∑ a ∈ s', y a ^ 2)
  have := (norm_nonneg _).trans (le 0 (by simp))
  --> this : 0 ≤ Φ
  grw [← schwarz, sum_element hF, ← integral_const_mul, ← intervalIntegral.integral_of_le (by simp)]
  --> ⊢ ‖∫ (c : ℝ) in -1..1, F c * ↑((∑ a ∈ s, x a * assocLegendre a m c) * ∑ b ∈ s', y b * assocLegendre b m c)‖ ≤ ∫ (x_1 : ℝ) in -1..1, Φ * (|f s x x_1| * |f s' y x_1|)
  exact intervalIntegral.norm_integral_le_of_norm_le (by simp)
    (.of_forall fun c hc =>
      norm_mul_le_of_le (le c ⟨hc.1.le, hc.2⟩) ((Complex.norm_real _).trans (abs_mul ..)).le)
    (Continuous.intervalIntegrable (by fun_prop) ..)

theorem norm_element_le (hF : Continuous F) (le : ∀ c ∈ Set.Icc (-1) 1, ‖F c‖ ≤ Φ) (ha : m ≤ a)
    (hb : m ≤ b) : ‖element F a b m‖ ≤ Φ := by
  simpa using norm_sum_element_le (s := {a}) (s' := {b}) (x := 1) (y := 1) (m := m) hF le
    (by simpa) (by simpa)

/-! ### Selection rules -/

/-- Gaunt's coefficient, for a Legendre polynomial that is dilated by `ρ`. -/
protected noncomputable def gaunt (ρ : ℝ) (a b m L : ℕ) : ℝ :=
  ∫ c in -1..1, legendre L (ρ * c) * (assocLegendre a m c * assocLegendre b m c)

theorem gaunt_comm : Math.gaunt ρ a b m L = Math.gaunt ρ b a m L := by
  simp only [Math.gaunt, mul_comm (assocLegendre a ..)]

theorem abs_legendre_mul_le (hρ : |ρ| ≤ 1) {c : ℝ} (hc : c ∈ Set.Icc (-1) 1) :
    |legendre L (ρ * c)| ≤ 1 :=
  abs_legendre_le L (by grw [sq_le_one_iff_abs_le_one, abs_mul, hρ, one_mul, abs_le.2 hc])

/-- Legendre polynomials are at most 1, and so are their matrix elements. -/
theorem abs_gaunt_le (hρ : |ρ| ≤ 1) (ha : m ≤ a) (hb : m ≤ b) : |Math.gaunt ρ a b m L| ≤ 1 := by
  simpa only [element, ← Complex.ofReal_mul, intervalIntegral.integral_ofReal, Complex.norm_real,
      Math.gaunt, norm_eq_abs] using
    norm_element_le (F := fun c => legendre L (ρ * c)) (by fun_prop)
      (fun c hc => (Complex.norm_real _).trans_le (abs_legendre_mul_le hρ hc)) ha hb

/-- The Gegenbauer polynomials are a basis. -/
theorem exists_gegenbauer_expansion (m : ℕ) {p : ℝ[X]} (h : p.natDegree < n) :
    ∃ w : ℕ → ℝ, ∀ c, p.eval c = ∑ k ∈ range n, w k * gegenbauer m k c 1 := by
  let V (n : ℕ) := Submodule.span ℝ ((fun k (c : ℝ) => gegenbauer m k c 1) '' range n)
  have mem {k n} (h : k < n) : (gegenbauer m k · 1) ∈ V n :=
    Submodule.subset_span ⟨k, by simpa, rfl⟩
  -- By the recurrence, multiplying by `c` needs only one more of them. So they span the powers.
  have step (n) : V n ≤ (V (n + 1)).comap (LinearMap.mulLeft ℝ id) := Submodule.span_le.2 <| by
    --> h : p.natDegree < n✝
    --> ⊢ (fun k c => gegenbauer m k c 1) '' ↑(range n) ⊆ ↑(Submodule.comap (LinearMap.mulLeft ℝ id) (V (n + 1)))
    rintro _ ⟨k, hk, rfl⟩
    --> k : ℕ;  hk : k ∈ ↑(range n)
    --> ⊢ (fun k c => gegenbauer m k c 1) k ∈ ↑(Submodule.comap (LinearMap.mulLeft ℝ id) (V (n + 1)))
    rw [mem_coe, mem_range] at hk
    --> hk : k < n
    refine ((V _).smul_mem_iff (s := (2 * k + 2 * m + 1 : ℝ)) (by positivity)).1 ?_
    --> ⊢ (2 * ↑k + 2 * ↑m + 1) • (LinearMap.mulLeft ℝ id) ((fun k c => gegenbauer m k c 1) k) ∈ V (n + 1)
    convert add_mem ((V _).smul_mem (k + 2 * m + 1 : ℝ) (mem (Nat.succ_lt_succ hk)))
      ((V _).smul_mem (k : ℝ) (mem (k := k - 1) (by omega))) using 1
    --> ⊢ … = ((↑k + 2 * ↑m + 1) • fun x => gegenbauer m k.succ x 1) + ↑k • fun x => gegenbauer m (k - 1) x 1
    ext c
    --> c : ℝ  ⊢ ((2 * ↑k + 2 * ↑m + 1) • …) c = (… + …) c
    cases k <;> simp [gegenbauer]
    --> h : p.natDegree < n✝¹;  hk : n✝ + 1 < n
    --> ⊢ (2 * (↑n✝ + 1) + 2 * ↑m + 1) * (c * gegenbauer m (n✝ + 1) c 1) = (↑n✝ + 1 + 2 * ↑m + 1) * (((2 * ↑n✝ + 2 * ↑m + 3) * c * gegenbauer m (n✝ + 1) c 1 - (↑n✝ + 1) * gegenbauer m n✝ c 1) / (↑n✝ + 2 * ↑m + 2)) + (↑n✝ + 1) * gegenbauer m n✝ c 1
    field
  have power (k n) (h : k < n) : id ^ k ∈ V n := by
    induction k generalizing n with
    --> h : 0 < n  ⊢ id ^ 0 ∈ V n
    | zero => exact mem h
    --> ih : ∀ (n : ℕ), k < n → id ^ k ∈ V n;  h : k + 1 < n  ⊢ id ^ (k + 1) ∈ V n
    | succ k ih => cases n; omega; /-> h : k + 1 < n✝ + 1  ⊢ id ^ (k + 1) ∈ V (n✝ + 1) -/ exact pow_succ' (M := ℝ → ℝ) .. ▸ step _ (ih _ (by omega))
  obtain ⟨w, e⟩ := (Submodule.mem_span_image_finset_iff_exists_fun' ℝ).1
    ((V n).sum_smul_mem p.coeff fun k hk => power k n (mem_range.1 hk))
  --> w : ℕ → ℝ;  e : (∑ i ∈ range n, w i • fun c => gegenbauer m i c 1) = ∑ i ∈ range n, p.coeff i • id ^ i
  exact ⟨w, fun c => by simpa [Polynomial.eval_eq_sum_range' h] using congr($e.symm c)⟩

/-- A Gegenbauer polynomial is orthogonal to every polynomial of lower degree. -/
theorem integral_mul_gegenbauer {p : ℝ[X]} {f : ℝ → ℝ} (h : p.natDegree < n)
    (e : ∀ c ∈ Set.uIcc (-1) 1, f c = (1 - c ^ 2) ^ m * p.eval c * gegenbauer m n c 1) :
    ∫ c in -1..1, f c = 0 := by
  obtain ⟨w, hw⟩ := exists_gegenbauer_expansion m h
  --> w : ℕ → ℝ;  hw : ∀ (c : ℝ), Polynomial.eval c p = ∑ k ∈ range n, w k * gegenbauer m k c 1
  simp only [intervalIntegral.integral_congr e, hw, mul_sum, sum_mul, mul_left_comm _ (w _),
    mul_assoc (w _)]
  --> ⊢ ∫ (x : ℝ) in -1..1, ∑ x_1 ∈ range n, w x_1 * ((1 - x ^ 2) ^ m * gegenbauer m x_1 x 1 * gegenbauer m n x 1) = 0
  rw [intervalIntegral.integral_finsetSum fun _ _ => Continuous.intervalIntegrable (by fun_prop) ..]
  --> ⊢ ∑ i ∈ range n, ∫ (x : ℝ) in -1..1, w i * ((1 - x ^ 2) ^ m * gegenbauer m i x 1 * gegenbauer m n x 1) = 0
  exact sum_eq_zero fun j hj => by simp [integral_gegenbauer_mul, (mem_range.1 hj).ne]

theorem exists_dilated_polynomial (ρ : ℝ) (L : ℕ) :
    ∃ p : ℝ[X], p.natDegree ≤ L ∧ ∀ c, p.eval c = legendre L (ρ * c) := by
  obtain ⟨p, hp, e⟩ := exists_gegenbauer_polynomial 0 L
  --> p : ℝ[X];  hp : p.natDegree ≤ L;  e : ∀ (c : ℝ), Polynomial.eval c p = gegenbauer 0 L c 1
  exact ⟨p.comp (.C ρ * .X),
    Polynomial.natDegree_comp_le.trans (mul_le_of_le_of_le_one hp (by compute_degree)),
    by simp [e, legendre]⟩

theorem gegenbauer_neg (m k : ℕ) (c : ℝ) : gegenbauer m k (-c) 1 = (-1) ^ k * gegenbauer m k c 1 :=
  Complex.ofReal_injective (by simpa [ofReal_gegenbauer] using gegenbauer_smul m k (-1) c 1)

/-- The parities of the polar factors and of Legendre's polynomials. -/
theorem assocLegendre_neg (a m : ℕ) (c : ℝ) :
    assocLegendre a m (-c) = (-1) ^ (a - m) * assocLegendre a m c ∧
    legendre a (-c) = (-1) ^ a * legendre a c :=
  ⟨by simp only [assocLegendre, gegenbauer_neg, neg_sq]; ring, gegenbauer_neg ..⟩

theorem assocLegendre_mul (a b m : ℕ) :
    ∃ k, ∀ c ∈ Set.uIcc (-1) 1, assocLegendre a m c * assocLegendre b m c =
      k * ((1 - c ^ 2) ^ m * gegenbauer m (a - m) c 1 * gegenbauer m (b - m) c 1) :=
  ⟨(√(gegenbauerNorm m (a - m)) * √(gegenbauerNorm m (b - m)))⁻¹, fun c hc => by
    --> ⊢ assocLegendre a m c * assocLegendre b m c = (√(gegenbauerNorm m (a - m)) * √(gegenbauerNorm m (b - m)))⁻¹ * ((1 - c ^ 2) ^ m * gegenbauer m (a - m) c 1 * gegenbauer m (b - m) c 1)
    rw [← sq_sqrt_one_sub_sq (by simpa using hc), assocLegendre, assocLegendre]
    --> ⊢ √(1 - c ^ 2) ^ m * gegenbauer m (a - m) c 1 / √(gegenbauerNorm m (a - m)) * (√(1 - c ^ 2) ^ m * gegenbauer m (b - m) c 1 / √(gegenbauerNorm m (b - m))) = … * ((√(1 - c ^ 2) ^ 2) ^ m * gegenbauer m (a - m) c 1 * gegenbauer m (b - m) c 1)
    ring⟩

/-- For equal orders the square roots pair up, so the product is a polynomial, and Gauss's rule
applies. -/
theorem exists_assocLegendre_polynomial (ha : m ≤ a) (hb : m ≤ b) :
    ∃ p : ℝ[X], p.natDegree ≤ a + b ∧
      ∀ c ∈ Set.uIcc (-1) 1, assocLegendre a m c * assocLegendre b m c = p.eval c := by
  obtain ⟨k, e⟩ := assocLegendre_mul a b m
  --> k : ℝ
  --> e : ∀ c ∈ Set.uIcc (-1) 1, assocLegendre a m c * assocLegendre b m c = k * ((1 - c ^ 2) ^ m * gegenbauer m (a - m) c 1 * gegenbauer m (b - m) c 1)
  choose p hp ep using exists_gegenbauer_polynomial m
  --> p : ℕ → ℝ[X];  hp : ∀ (k : ℕ), (p k).natDegree ≤ k
  --> ep : ∀ (k : ℕ) (c : ℝ), Polynomial.eval c (p k) = gegenbauer m k c 1
  refine ⟨.C k * ((1 - .X ^ 2) ^ m * p (a - m) * p (b - m)), ?_, fun c hc => by simp [e c hc, ep]⟩
  --> ⊢ (Polynomial.C k * ((1 - Polynomial.X ^ 2) ^ m * p (a - m) * p (b - m))).natDegree ≤ a + b
  have := hp (a - m)
  --> this : (p (a - m)).natDegree ≤ a - m
  have := hp (b - m)
  --> this : (p (b - m)).natDegree ≤ b - m
  compute_degree
  --> ⊢ m * 2 + (p (a - m)).natDegree + (p (b - m)).natDegree ≤ a + b
  omega

/-- The triangle rule, from below. -/
theorem gaunt_eq_zero_of_lt (ha : m ≤ a) (h : L + a < b) : Math.gaunt ρ a b m L = 0 := by
  obtain ⟨k, e⟩ := assocLegendre_mul a b m
  --> k : ℝ
  --> e : ∀ c ∈ Set.uIcc (-1) 1, assocLegendre a m c * assocLegendre b m c = k * ((1 - c ^ 2) ^ m * gegenbauer m (a - m) c 1 * gegenbauer m (b - m) c 1)
  obtain ⟨p, hp, ep⟩ := exists_dilated_polynomial ρ L
  --> p : ℝ[X];  hp : p.natDegree ≤ L;  ep : ∀ (c : ℝ), Polynomial.eval c p = legendre L (ρ * c)
  obtain ⟨q, hq, eq⟩ := exists_gegenbauer_polynomial m (a - m)
  --> q : ℝ[X];  hq : q.natDegree ≤ a - m;  eq : ∀ (c : ℝ), Polynomial.eval c q = gegenbauer m (a - m) c 1
  refine integral_mul_gegenbauer (m := m) (n := b - m) (p := .C k * p * q)
    (by compute_degree; omega) fun c hc => ?_
  --> c : ℝ;  hc : c ∈ Set.uIcc (-1) 1
  --> ⊢ legendre L (ρ * c) * (assocLegendre a m c * assocLegendre b m c) = (1 - c ^ 2) ^ m * Polynomial.eval c (Polynomial.C k * p * q) * gegenbauer m (b - m) c 1
  simp only [e c hc, Polynomial.eval_mul, Polynomial.eval_C, ep, eq]
  --> ⊢ legendre L (ρ * c) * (k * ((1 - c ^ 2) ^ m * gegenbauer m (a - m) c 1 * gegenbauer m (b - m) c 1)) = (1 - c ^ 2) ^ m * (k * legendre L (ρ * c) * gegenbauer m (a - m) c 1) * gegenbauer m (b - m) c 1
  ring

/-- The triangle rule, from above. -/
theorem gaunt_eq_zero_of_gt (ha : m ≤ a) (hb : m ≤ b) (h : a + b < L) : Math.gaunt 1 a b m L = 0 :=
  have ⟨_, hp, e⟩ := exists_assocLegendre_polynomial ha hb
  integral_mul_gegenbauer (m := 0) (hp.trans_lt h) fun c hc => by
    --> ⊢ legendre L (1 * c) * (assocLegendre a m c * assocLegendre b m c) = (1 - c ^ 2) ^ 0 * Polynomial.eval c w✝ * gegenbauer 0 L c 1
    simp [e c hc, legendre, mul_comm (gegenbauer ..)]

/-- The parity rule. -/
theorem gaunt_eq_zero_of_odd (h : Odd (L + (a - m + (b - m)))) : Math.gaunt ρ a b m L = 0 := by
  rw [← self_eq_neg, Math.gaunt, ← intervalIntegral.integral_neg, intervalIntegral.integral_congr,
    intervalIntegral.integral_comp_neg, neg_neg]
  --> ⊢ Set.EqOn (fun c => legendre L (ρ * c) * (assocLegendre a m c * assocLegendre b m c)) (fun x => -(legendre L (ρ * -x) * (assocLegendre a m (-x) * assocLegendre b m (-x)))) (Set.uIcc (-1) 1)
  intro c _
  --> c : ℝ;  a✝ : c ∈ Set.uIcc (-1) 1
  --> ⊢ (fun c => legendre L (ρ * c) * (assocLegendre a m c * assocLegendre b m c)) c = (fun x => -(legendre L (ρ * -x) * (assocLegendre a m (-x) * assocLegendre b m (-x)))) c
  simp only [mul_neg, assocLegendre_neg _ m]
  --> ⊢ … = -((-1) ^ L * legendre L (ρ * c) * ((-1) ^ (a - m) * assocLegendre a m c * ((-1) ^ (b - m) * assocLegendre b m c)))
  rw [← neg_one_mul (_ * _), eq_comm]
  --> ⊢ -1 * … = legendre L (ρ * c) * (assocLegendre a m c * assocLegendre b m c)
  nth_rw 1 [← h.neg_one_pow]
  --> ⊢ (-1) ^ (L + (a - m + (b - m))) * … = …
  ring_nf
  --> ⊢ legendre L (ρ * c) * assocLegendre a m c * assocLegendre b m c * (-1) ^ (L * 2) * (-1) ^ ((a - m) * 2) * (-1) ^ ((b - m) * 2) = legendre L (ρ * c) * assocLegendre a m c * assocLegendre b m c
  simp

end Jellium.Math

end Jellium.Math.Special.SelectionRules

section Jellium.Math.Approximation.Slow

/-!
# Functions whose derivatives are all at most 1

The spherical Bessel functions are of this kind, so their Taylor series converge quickly.

The remainder after `n` terms is at most `|h| ^ n / n!`, whatever the degree and the centre
(`IsSlow.abs_sub_sum_le`).
-/

open Real Finset
open scoped Shortcuts Nat

namespace Jellium.Math

/-- Derivative `k` of the spherical Bessel function of degree `l`. -/
noncomputable def besselSlope : (k l : ℕ) → ℝ → ℝ
  | 0, l, x => bessel l x
  | k + 1, l, x => (l * besselSlope k (l - 1) x - (l + 1) * besselSlope k (l + 1) x) / (2 * l + 1)

/-- `D k` is derivative `k` of a function, and is at most 1. -/
def IsSlow (D : ℕ → ℝ → ℝ) : Prop := ∀ k x, HasDerivAt (D k) (D (k + 1) x) x ∧ |D k x| ≤ 1

variable {D : ℕ → ℝ → ℝ}

/-- All derivatives of a spherical Bessel function are at most 1. -/
theorem isSlow_bessel (l : ℕ) : IsSlow (besselSlope · l) := …  -- left out, as it's much like another proof

/-- Taylor's theorem. -/
theorem IsSlow.abs_sub_sum_le (hD : IsSlow D) (n : ℕ) (x h : ℝ) :
    |D 0 (x + h) - ∑ k ∈ range n, D k x / k ! * h ^ k| ≤ |h| ^ n / n ! := …  -- left out, as it's much like another proof

end Jellium.Math

end Jellium.Math.Approximation.Slow

section Jellium.Math.Special.Rayleigh

/-!
# Rayleigh's series

A translation by `r` along the axis multiplies a wave by `exp (i k r c)`, where `c` is the cosine of
the polar angle. Rayleigh expands this in the Legendre polynomials of `c`. If instead we expand in
those of `r c / R`, for some `R ≥ r`, then the Bessel functions of `k R` serve for every `r`.

The main statement is `exists_near_planeWave`: once it is rounded and truncated, the series gives
the exact matrix of a function that is uniformly near the plane wave.
-/

open Finset Filter Real
open Complex (I)
open scoped Shortcuts Nat

namespace Jellium.Math

variable {a b m n N N' : ℕ} {x c ρ δ ε : ℝ} {β : ℕ → ℝ}

/-- The first `N` terms of Rayleigh's series, with the coefficients `β`. -/
noncomputable def rayleighSum (N : ℕ) (β : ℕ → ℝ) (c : ℝ) : ℂ :=
  ∑ L ∈ range N, I ^ L * (β L * legendre L c : ℝ)

/-- A bound on the rest of Rayleigh's series, after `N` terms. -/
noncomputable def rayleighRest (N : ℕ) (x : ℝ) : ℝ := besselLead N * x ^ N * (2 * N + 1 + x)

/-- A partial sum solves the equation of the plane wave, except for its last terms. -/
theorem hasDerivAt_rayleighSum (N : ℕ) (c x : ℝ) :
    letI S (x : ℝ) := rayleighSum N (fun L => (2 * L + 1) * bessel L x) c
    HasDerivAt S (c * I * S x +
      N * I ^ N * (I * bessel N x * legendre (N - 1) c - bessel (N - 1) x * legendre N c)) x := by
  unfold rayleighSum
  --> ⊢ HasDerivAt (fun x => ∑ L ∈ range N, I ^ L * ↑(… L * legendre L c)) (↑c * I * (fun x => ∑ L ∈ range N, I ^ L * ↑(… L * legendre L c)) x + …) x
  induction N with
  --> ⊢ HasDerivAt (fun x => ∑ L ∈ range 0, …) (↑c * I * (fun x => ∑ L ∈ range 0, …) x + ↑0 * I ^ 0 * (I * ↑(bessel 0 x) * ↑(legendre (0 - 1) c) - ↑(bessel (0 - 1) x) * ↑(legendre 0 c))) x
  | zero => simpa using hasDerivAt_const ..
  | succ N ih =>
    --> ih : HasDerivAt (fun x => ∑ L ∈ range N, I ^ L * ↑((fun L => (2 * ↑L + 1) * bessel L x) L * legendre L c)) (↑c * I * (fun x => ∑ L ∈ range N, I ^ L * ↑((fun L => (2 * ↑L + 1) * bessel L x) L * legendre L c)) x + ↑N * I ^ N * (I * ↑(bessel N x) * ↑(legendre (N - 1) c) - ↑(bessel (N - 1) x) * ↑(legendre N c))) x
    --> ⊢ HasDerivAt (fun x => ∑ L ∈ range (N + 1), …) (↑c * I * (fun x => ∑ L ∈ range (N + 1), …) x + ↑(N + 1) * I ^ (N + 1) * (I * ↑(bessel (N + 1) x) * ↑(legendre (N + 1 - 1) c) - ↑(bessel (N + 1 - 1) x) * ↑(legendre (N + 1) c))) x
    simp only [sum_range_succ]
    --> ⊢ HasDerivAt (fun x => ∑ x_1 ∈ range N, I ^ x_1 * ↑((2 * ↑x_1 + 1) * bessel x_1 x * legendre x_1 c) + I ^ N * ↑((2 * ↑N + 1) * bessel N x * legendre N c)) (↑c * I * (∑ x_1 ∈ range N, I ^ x_1 * ↑((2 * ↑x_1 + 1) * bessel x_1 x * legendre x_1 c) + I ^ N * ↑((2 * ↑N + 1) * bessel N x * legendre N c)) + …) x
    refine (ih.add ((((Math.isSlow_bessel N 0 x).1.const_mul _).mul_const _).ofReal_comp.const_mul
      _)).congr_deriv ?_
    --> ⊢ ↑c * I * (fun x => ∑ L ∈ range N, I ^ L * ↑((fun L => (2 * ↑L + 1) * bessel L x) L * legendre L c)) x + ↑N * I ^ N * (I * ↑(bessel N x) * ↑(legendre (N - 1) c) - ↑(bessel (N - 1) x) * ↑(legendre N c)) + I ^ N * ↑((2 * ↑N + 1) * (fun x => besselSlope x N) (0 + 1) x * legendre N c) = … + …
    have e : (2 * N + 1) * c * legendre N c =
        (N + 1) * legendre (N + 1) c + N * legendre (N - 1) c := by
      cases N <;> simp [legendre, gegenbauer]
      --> ih : HasDerivAt (fun x => ∑ L ∈ range (n✝ + 1), …) (↑c * I * (fun x => ∑ L ∈ range (n✝ + 1), …) x + ↑(n✝ + 1) * I ^ (n✝ + 1) * (I * ↑(bessel (n✝ + 1) x) * ↑(legendre (n✝ + 1 - 1) c) - ↑(bessel (n✝ + 1 - 1) x) * ↑(legendre (n✝ + 1) c))) x
      --> ⊢ (2 * (↑n✝ + 1) + 1) * c * gegenbauer 0 (n✝ + 1) c 1 = (↑n✝ + 1 + 1) * (((2 * ↑n✝ + 3) * c * gegenbauer 0 (n✝ + 1) c 1 - (↑n✝ + 1) * gegenbauer 0 n✝ c 1) / (↑n✝ + 2)) + (↑n✝ + 1) * gegenbauer 0 n✝ c 1
      field
    simp only [Math.besselSlope, mul_div_cancel₀ _ (show (2 * N + 1 : ℝ) ≠ 0 by positivity)]
    --> ⊢ ↑c * I * … + ↑N * I ^ N * (I * ↑(bessel N x) * ↑(legendre (N - 1) c) - ↑(bessel (N - 1) x) * ↑(legendre N c)) + I ^ N * ↑((↑N * bessel (N - 1) x - (↑N + 1) * bessel (N + 1) x) * legendre N c) = ↑c * I * (∑ x_1 ∈ range N, I ^ x_1 * ↑((2 * ↑x_1 + 1) * bessel x_1 x * legendre x_1 c) + …) + …
    rw [← Complex.ofReal_inj] at e
    --> e : ↑((2 * ↑N + 1) * c * legendre N c) = ↑((↑N + 1) * legendre (N + 1) c + ↑N * legendre (N - 1) c)
    push_cast at e ⊢
    --> e : (2 * ↑N + 1) * ↑c * ↑(legendre N c) = (↑N + 1) * ↑(legendre (N + 1) c) + ↑N * ↑(legendre (N - 1) c)
    --> ⊢ (long)
    linear_combination -I ^ (N + 1) * bessel N x * e -
      (N + 1) * I ^ N * bessel (N + 1) x * legendre N c * Complex.I_sq

/-- The rest of Rayleigh's series. A partial sum solves the differential equation of the plane wave,
except for two terms. -/
theorem norm_rayleighSum_sub_le (hx : 0 ≤ x) (hc : ∀ L, |legendre L c| ≤ 1) :
    ‖rayleighSum N (fun L => (2 * L + 1) * bessel L x) c - cis (x * c)‖ ≤ rayleighRest N x := by
  obtain _ | N := N
  --> ⊢ ‖rayleighSum 0 (fun L => (2 * ↑L + 1) * bessel L x) c - cis (x * c)‖ ≤ rayleighRest 0 x
  · simpa [rayleighSum, rayleighRest, besselLead, norm_cis]
  --> ⊢ ‖rayleighSum (N + 1) (fun L => (2 * ↑L + 1) * bessel L x) c - cis (x * c)‖ ≤ rayleighRest (N + 1) x
  have f (y : ℝ) := ((hasDerivAt_rayleighSum (N + 1) c y).fun_div
    ((hasDerivAt_mul_const c).ofReal_comp.mul_const I).cexp (Complex.exp_ne_zero _)).sub_const 1
  have unit (s) : ‖s - cis (x * c)‖ = ‖s / cis (x * c) - 1‖ := by
    rw [div_sub_one (by simp [cis]), norm_div, norm_cis, div_one]
  rw [unit]
  --> ⊢ ‖rayleighSum (N + 1) (fun L => (2 * ↑L + 1) * bessel L x) c / cis (x * c) - 1‖ ≤ rayleighRest (N + 1) x
  refine image_norm_le_of_norm_deriv_right_le_deriv_boundary (B := rayleighRest (N + 1))
    (HasDerivAt.continuousOn fun y _ => f y) (fun y _ => (f y).hasDerivWithinAt)
    (by simp [rayleighSum, rayleighRest, sum_range_succ', bessel, besselRed_zero, besselLead,
      legendre, gegenbauer])
    (fun y => ((hasDerivAt_pow _ y).const_mul _).mul ((hasDerivAt_id' y).const_add _))
    (fun y ⟨hy, _⟩ => ?_) ⟨hx, le_rfl⟩
  --> y : ℝ;  x✝ : y ∈ Set.Ico 0 x;  hy : 0 ≤ y;  right✝ : y < x  ⊢ (long)
  have le (L) : |bessel L y| ≤ y ^ L * besselLead L := by
    grw [bessel, abs_mul, abs_besselRed_le, abs_pow, abs_of_nonneg hy]
  have e (a b s w : ℂ) : (a * s + b) * w - s * (w * a) = b * w := by ring
  simp only [e, norm_div, norm_mul, norm_pow, Complex.norm_exp_ofReal_mul_I, Complex.norm_I,
    Complex.norm_natCast, one_pow, mul_one, div_one]
  --> ⊢ ↑(N + 1) * ‖I * ↑(bessel (N + 1) y) * ↑(legendre (N + 1 - 1) c) - ↑(bessel (N + 1 - 1) y) * ↑(legendre (N + 1) c)‖ ≤ besselLead (N + 1) * (↑(N + 1) * y ^ (N + 1 - 1)) * (2 * ↑(N + 1) + 1 + y) + besselLead (N + 1) * y ^ (N + 1)
  grw [norm_sub_le]
  --> ⊢ ↑(N + 1) * (‖…‖ + ‖…‖) ≤ …
  simp only [norm_mul, Complex.norm_real, norm_eq_abs, Complex.norm_I]
  --> ⊢ ↑(N + 1) * (1 * |bessel (N + 1) y| * |legendre (N + 1 - 1) c| + |bessel (N + 1 - 1) y| * |legendre (N + 1) c|) ≤ …
  grw [hc, hc, le, le]
  --> ⊢ ↑(N + 1) * (1 * (y ^ (N + 1) * besselLead (N + 1)) * 1 + y ^ (N + 1 - 1) * besselLead (N + 1 - 1) * 1) ≤ …
  refine le_add_of_le_of_nonneg (le_of_eq ?_) (by positivity [besselLead_pos (N + 1)])
  --> ⊢ ↑(N + 1) * (1 * (y ^ (N + 1) * besselLead (N + 1)) * 1 + y ^ (N + 1 - 1) * besselLead (N + 1 - 1) * 1) = besselLead (N + 1) * (↑(N + 1) * y ^ (N + 1 - 1)) * (2 * ↑(N + 1) + 1 + y)
  push_cast [besselLead_succ]
  --> ⊢ (↑N + 1) * (1 * (y ^ (N + 1) * (besselLead N / (2 * ↑N + 3))) * 1 + y ^ N * besselLead N * 1) = besselLead N / (2 * ↑N + 3) * ((↑N + 1) * y ^ N) * (2 * (↑N + 1) + 1 + y)
  field

/-- The rest tends to 0. -/
theorem exists_rayleighRest_le (hx : 0 ≤ x) (hε : 0 < ε) (N : ℕ) :
    ∃ N' ≥ N, rayleighRest N' x ≤ ε := by
  have lead (n) : besselLead n * (2 * n + 1) * n ! ≤ 1 := by
    induction n with
    --> ⊢ besselLead 0 * (2 * ↑0 + 1) * ↑0! ≤ 1
    | zero => simp [besselLead]
    | succ n ih =>
      --> ih : besselLead n * (2 * ↑n + 1) * ↑n ! ≤ 1
      --> ⊢ besselLead (n + 1) * (2 * ↑(n + 1) + 1) * ↑(n + 1)! ≤ 1
      refine le_trans ?_ ih
      --> ⊢ besselLead (n + 1) * (2 * ↑(n + 1) + 1) * ↑(n + 1)! ≤ besselLead n * (2 * ↑n + 1) * ↑n !
      have := besselLead_pos n
      --> this : 0 < besselLead n
      push_cast [besselLead_succ, Nat.factorial_succ]
      --> ⊢ besselLead n / (2 * ↑n + 3) * (2 * (↑n + 1) + 1) * ((↑n + 1) * ↑n !) ≤ besselLead n * (2 * ↑n + 1) * ↑n !
      field_simp
      --> ⊢ (↑n + 1) * (2 * (↑n + 1) + 1) ≤ (2 * ↑n + 3) * (2 * ↑n + 1)
      nlinarith [n.cast_nonneg (α := ℝ)]
  obtain ⟨n, hn, le⟩ := ((eventually_ge_atTop N).and
    (((FloorSemiring.tendsto_pow_div_factorial_atTop x).mul_const (1 + x)).eventually_le_const
      (u := ε) (by simpa))).exists
  --> n : ℕ;  hn : N ≤ n;  le : x ^ n / ↑n ! * (1 + x) ≤ ε
  have := besselLead_pos n
  --> this : 0 < besselLead n
  refine ⟨n, hn, le_trans ?_ ((mul_le_of_le_one_left (by positivity) (lead n)).trans le)⟩
  --> ⊢ rayleighRest n x ≤ besselLead n * (2 * ↑n + 1) * ↑n ! * (x ^ n / ↑n ! * (1 + x))
  grw [rayleighRest,
    show 2 * n + 1 + x ≤ (2 * n + 1) * (1 + x) by nlinarith [n.cast_nonneg (α := ℝ)]]
  --> ⊢ besselLead n * x ^ n * ((2 * ↑n + 1) * (1 + x)) ≤ …
  exact le_of_eq (by field)

/-- The first `n` terms that join the degrees `a` and `b`, without a factor `i` if they are odd. -/
noncomputable def gauntSum (n : ℕ) (β : ℕ → ℝ) (ρ : ℝ) (a b m : ℕ) : ℝ :=
  ∑ j ∈ range n, letI L := max a b - min a b + 2 * j; β L * ((-1) ^ (L / 2) * Math.gaunt ρ a b m L)

/-- The `n` terms of a `gauntSum` are among the first `N` of the series, and no others among the
first `N'` join the degrees `a` and `b`. -/
def AreJoining (n N N' : ℕ) (ρ : ℝ) (a b : ℕ) : Prop :=
  n ≤ (N + 1 - (max a b - min a b)) / 2 ∧ (N' ≤ max a b - min a b + 2 * n ∨ ρ = 1 ∧ min a b < n)

/-- Approximate coefficients give the exact matrix of an approximate plane wave. -/
theorem exists_near_planeWave (hx : 0 ≤ x) (hρ : |ρ| ≤ 1) (hN : N ≤ N')
    (hβ : ∀ L < N, |β L - (2 * L + 1) * bessel L x| ≤ δ) (hε : N * δ + rayleighRest N' x ≤ ε) :
    ∃ G, Continuous G ∧ (∀ c ∈ Set.Icc (-1) 1, ‖G c - cis (x * ρ * c)‖ ≤ ε) ∧
      ∀ {n a b m}, m ≤ a → m ≤ b → AreJoining n N N' ρ a b →
        element G a b m = I ^ ((a + b) % 2) * gauntSum n β ρ a b m := by
  -- Take the series with the given coefficients, and continue it with the exact ones.
  let γ (L : ℕ) := if L < N then β L else (2 * L + 1) * bessel L x
  refine ⟨fun c => rayleighSum N' γ (ρ * c), by unfold rayleighSum; fun_prop, fun c hc => ?_,
    fun {n a b m} ha hb ⟨few, all⟩ => ?_⟩
  --> c : ℝ;  hc : c ∈ Set.Icc (-1) 1  ⊢ ‖(fun c => rayleighSum N' γ (ρ * c)) c - cis (x * ρ * c)‖ ≤ ε
  · have le (L) := abs_legendre_mul_le (L := L) hρ hc
    --> le : ∀ (L : ℕ), |legendre L (ρ * c)| ≤ 1
    grw [← hε, ← norm_rayleighSum_sub_le hx le, mul_assoc]
    --> ⊢ ‖… - cis (x * (ρ * c))‖ ≤ ↑N * δ + ‖rayleighSum N' (fun L => (2 * ↑L + 1) * bessel L x) (ρ * c) - cis (x * (ρ * c))‖
    refine (norm_sub_le_norm_sub_add_norm_sub ..).trans (add_le_add ?_ le_rfl)
    --> ⊢ ‖(fun c => rayleighSum N' γ (ρ * c)) c - rayleighSum N' (fun L => (2 * ↑L + 1) * bessel L x) (ρ * c)‖ ≤ ↑N * δ
    simp only [rayleighSum, ← sum_sub_distrib, ← mul_sub, ← Complex.ofReal_sub, ← sub_mul]
    --> ⊢ ‖∑ x_1 ∈ range N', I ^ x_1 * ↑((γ x_1 - (2 * ↑x_1 + 1) * bessel x_1 x) * legendre x_1 (ρ * c))‖ ≤ ↑N * δ
    rw [← sum_subset (range_mono hN) fun L _ h => by simp [γ, mem_range.not.1 h]]
    --> ⊢ ‖∑ x_1 ∈ range N, I ^ x_1 * ↑((γ x_1 - (2 * ↑x_1 + 1) * bessel x_1 x) * legendre x_1 (ρ * c))‖ ≤ ↑N * δ
    refine (norm_sum_le_of_le (n := fun _ => δ) _ fun L hL => ?_).trans (by simp)
    --> L : ℕ;  hL : L ∈ range N  ⊢ ‖I ^ L * ↑((γ L - (2 * ↑L + 1) * bessel L x) * legendre L (ρ * c))‖ ≤ δ
    grw [norm_mul, Complex.norm_real, norm_eq_abs, abs_mul, le]
    --> ⊢ ‖I ^ L‖ * (|γ L - (2 * ↑L + 1) * bessel L x| * 1) ≤ δ
    simpa [γ, mem_range.1 hL] using hβ L
  -- Its matrix is a sum of Gaunt's coefficients.
  --> n a b m : ℕ;  ha : m ≤ a;  hb : m ≤ b;  x✝ : AreJoining n N N' ρ a b
  --> few : n ≤ (N + 1 - (max a b - min a b)) / 2
  --> all : N' ≤ max a b - min a b + 2 * n ∨ ρ = 1 ∧ min a b < n
  --> ⊢ element (fun c => rayleighSum N' γ (ρ * c)) a b m = I ^ ((a + b) % 2) * ↑(gauntSum n β ρ a b m)
  simp only [element, rayleighSum, sum_mul, mul_assoc, ← Complex.ofReal_mul]
  --> ⊢ ∫ (c : ℝ) in -1..1, ∑ x ∈ range N', I ^ x * ↑(γ x * (legendre x (ρ * c) * (assocLegendre a m c * assocLegendre b m c))) = …
  rw [intervalIntegral.integral_finsetSum fun _ _ => Continuous.intervalIntegrable (by fun_prop) ..]
  --> ⊢ ∑ i ∈ range N', ∫ (x : ℝ) in -1..1, I ^ i * ↑(γ i * (legendre i (ρ * x) * (assocLegendre a m x * assocLegendre b m x))) = …
  simp only [intervalIntegral.integral_const_mul, intervalIntegral.integral_ofReal,
    ← Math.gaunt.eq_1, gauntSum, Complex.ofReal_sum, mul_sum]
  --> ⊢ ∑ x ∈ range N', I ^ x * ↑(γ x * Math.gaunt ρ a b m x) = ∑ i ∈ range n, I ^ ((a + b) % 2) * ↑(β (max a b - min a b + 2 * i) * ((-1) ^ ((max a b - min a b + 2 * i) / 2) * Math.gaunt ρ a b m (max a b - min a b + 2 * i)))
  obtain ⟨d, hd⟩ := exists_add_of_le (min_le_max (a := a) (b := b))
  --> d : ℕ;  hd : max a b = min a b + d
  have gap {L} (p : ¬L + a < b) (q : ¬L + b < a) : d ≤ L := by clear few all; omega
  have total := hd ▸ min_add_max a b
  --> total : min a b + (min a b + d) = a + b
  simp only [hd, Nat.add_sub_cancel_left] at few all ⊢
  --> few : n ≤ (N + 1 - d) / 2;  all : N' ≤ d + 2 * n ∨ ρ = 1 ∧ min a b < n
  --> ⊢ … = ∑ x ∈ range n, I ^ ((a + b) % 2) * ↑(β (d + 2 * x) * ((-1) ^ ((d + 2 * x) / 2) * Math.gaunt ρ a b m (d + 2 * x)))
  generalize min a b = c at total all
  --> c : ℕ;  total : c + (c + d) = a + b;  all : N' ≤ d + 2 * n ∨ ρ = 1 ∧ c < n
  clear hd
  -- By the triangle rule and by parity, only those of the checker's sum are nonzero.
  refine (sum_of_injOn (d + 2 * ·) (fun _ _ _ _ => by simp) (fun _ _ => by grind)
    (fun L hL H => ?_) fun j hj => ?_).symm
  --> L : ℕ;  hL : L ∈ range N';  H : L ∉ (fun x => d + 2 * x) '' ↑(range n)
  --> ⊢ I ^ L * ↑(γ L * Math.gaunt ρ a b m L) = 0
  · suffices Math.gaunt ρ a b m L = 0 by simp [this]
    by_contra ne
    --> ne : ¬Math.gaunt ρ a b m L = 0  ⊢ False
    obtain ⟨e, rfl⟩ := exists_add_of_le
      (gap (mt (gaunt_eq_zero_of_lt ha) ne) (mt (gaunt_comm.trans ∘ gaunt_eq_zero_of_lt hb) ne))
    --> e : ℕ;  hL : d + e ∈ range N';  H : d + e ∉ (fun x => d + 2 * x) '' ↑(range n)
    --> ne : ¬Math.gaunt ρ a b m (d + e) = 0
    obtain ⟨j, rfl⟩ : 2 ∣ e := by
      have := Nat.not_odd_iff.1 (mt gaunt_eq_zero_of_odd ne)
      --> this : (d + e + (a - m + (b - m))) % 2 = 0
      clear few all
      omega
    refine H ⟨j, mem_range.2 ?_, rfl⟩
    --> ⊢ j < n
    obtain h | ⟨rfl, h⟩ := all
    --> h : N' ≤ d + 2 * n
    exacts [by rw [mem_range] at hL; omega, by have := mt (gaunt_eq_zero_of_gt ha hb) ne; /-> h : c < n;  hρ : |1| ≤ 1;  x✝ : AreJoining n N N' 1 a b;  ne : ¬Math.gaunt 1 a b m (d + 2 * j) = 0;  this : ¬a + b < d + 2 * j -/ omega]
  --> j : ℕ;  hj : j ∈ range n
  --> ⊢ I ^ ((a + b) % 2) * ↑(β (d + 2 * j) * ((-1) ^ ((d + 2 * j) / 2) * Math.gaunt ρ a b m (d + 2 * j))) = I ^ (d + 2 * j) * ↑(γ (d + 2 * j) * Math.gaunt ρ a b m (d + 2 * j))
  · rw [mem_range] at hj
    --> hj : j < n
    rw [show I ^ (d + 2 * j) = I ^ ((a + b) % 2 + 2 * ((d + 2 * j) / 2)) by congr 1; /-> ⊢ d + 2 * j = (a + b) % 2 + 2 * ((d + 2 * j) / 2) -/ omega]
    --> ⊢ … = I ^ ((a + b) % 2 + 2 * ((d + 2 * j) / 2)) * …
    push_cast [γ, show d + 2 * j < N by omega, pow_add, pow_mul, Complex.I_sq]
    --> ⊢ I ^ ((a + b) % 2) * (↑(β (d + 2 * j)) * ((-1) ^ ((d + 2 * j) / 2) * ↑(Math.gaunt ρ a b m (d + 2 * j)))) = I ^ ((a + b) % 2) * (-1) ^ ((d + 2 * j) / 2) * (↑(β (d + 2 * j)) * ↑(Math.gaunt ρ a b m (d + 2 * j)))
    ring

theorem continuous_cis_mul (x : ℝ) : Continuous fun c => cis (x * c) := by unfold cis; /-> ⊢ Continuous fun c => Complex.exp (↑(x * c) * I) -/ fun_prop

/-- The overlap of two partial waves of the same wave number, at the distance `x` along the axis. -/
noncomputable def translation (a b m : ℕ) (x : ℝ) : ℂ := element (fun c => cis (x * c)) a b m

/-- Without dilation the series terminates. -/
theorem translation_eq (ha : m ≤ a) (hb : m ≤ b) (hx : 0 ≤ x) :
    translation a b m x =
      I ^ ((a + b) % 2) * gauntSum (min a b + 1) (fun L => (2 * L + 1) * bessel L x) 1 a b m := by
  refine eq_of_forall_dist_le fun ε hε => ?_
  --> ε : ℝ;  hε : ε > 0  ⊢ dist (translation a b m x) (I ^ ((a + b) % 2) * …) ≤ ε
  obtain ⟨N, hN, le⟩ := exists_rayleighRest_le hx hε (a + b + 1)
  --> N : ℕ;  hN : N ≥ a + b + 1;  le : rayleighRest N x ≤ ε
  obtain ⟨G, hG, near, e⟩ := exists_near_planeWave (ε := ε) hx abs_one.le hN
    (fun _ _ => (abs_eq_zero.2 (sub_self _)).le) (by simpa)
  --> G : ℝ → ℂ;  hG : Continuous G;  near : ∀ c ∈ Set.Icc (-1) 1, ‖G c - cis (x * 1 * c)‖ ≤ ε
  --> e : ∀ {n a_1 b_1 m : ℕ}, m ≤ a_1 → m ≤ b_1 → AreJoining n (a + b + 1) N 1 a_1 b_1 → element G a_1 b_1 m = I ^ ((a_1 + b_1) % 2) * ↑(gauntSum n (fun x_1 => (2 * ↑x_1 + 1) * bessel x_1 x) 1 a_1 b_1 m)
  rw [← e ha hb ⟨by omega, by simp⟩, dist_eq_norm', translation,
    ← element_sub hG (continuous_cis_mul x)]
  --> ⊢ ‖element (G - fun c => cis (x * c)) a b m‖ ≤ ε
  exact norm_element_le (hG.sub (continuous_cis_mul x)) (by simpa using near) ha hb

-- Left out here: 107 repetitive declarations (legendreSlope, continuous_legendreSlope, mul_legendre, …, normLe_hat_far).
end Jellium.Math
end Jellium.Math.Special.Rayleigh
section Jellium.Math.Complex.Lines
open MeasureTheory Real Finset
open Complex (I)
open scoped Shortcuts
namespace Jellium.Math
variable {H M η σ : ℝ} {ω : Space}

/-- Hadamard's three lines. -/
theorem hasExpType_of_bounds {g : ℂ → ℂ} (hg : Differentiable ℂ g) (hη : 0 < η)
    (hM : ∀ x : ℝ, ‖g x‖ ≤ M) (hH : ∀ z : ℂ, |z.im| ≤ η → ‖g z‖ ≤ H) :
    HasExpType η (log (1 + H) / η) (1 + M) (g ·) := by
  have M₀ := (norm_nonneg _).trans (hM 0)
  --> M₀ : 0 ≤ M
  have H₀ := (norm_nonneg _).trans (hH 0 (by simpa using hη.le))
  --> H₀ : 0 ≤ H
  refine Strip.of_entire hη hg (fun _ => rfl) fun z hz => ?_
  --> z : ℂ;  hz : |z.im| < η  ⊢ ‖g z‖ ≤ (1 + M) * rexp (log (1 + H) / η * |z.im|)
  obtain ⟨c, hc, e⟩ : ∃ c, |c| = η ∧ c * (|z.im| / η) = z.im := (abs_choice z.im).elim
    (fun h => ⟨η, abs_of_pos hη, by rw [h]; field⟩) fun h => ⟨-η, by simp [hη.le], by rw [h]; /-> h : |z.im| = -z.im  ⊢ -η * (-z.im / η) = z.im -/ field⟩
  have le (w : ℂ) (h : w.re ∈ Set.Icc 0 1) : ‖g (z.re + c * w * I)‖ ≤ (1 + M) * (1 + H) :=
    (hH _ (by simpa [hc, abs_of_nonneg h.1, hη] using h.2)).trans (by linarith [mul_nonneg M₀ H₀])
  have h := Complex.HadamardThreeLines.norm_le_interp_of_mem_verticalClosedStrip₀₁'
    (fun w => g (z.re + c * w * I)) (z := (|z.im| / η : ℝ)) (a := 1 + M)
    ⟨div_nonneg (abs_nonneg _) hη.le, (div_le_one hη).2 hz.le⟩
    (Differentiable.diffContOnCl (by fun_prop)) ⟨_, Set.forall_mem_image.2 le⟩
    (fun w (h : w.re = 0) => le_add_of_nonneg_of_le zero_le_one
      (le_of_eq_of_le (congrArg (‖g ·‖) (by simp [Complex.ext_iff, h])) (hM (z.re + -(c * w.im)))))
    fun w (h : w.re = 1) => le w (by simp [h])
  --> h : ‖g (↑z.re + ↑c * ↑(|z.im| / η) * I)‖ ≤ (1 + M) ^ (1 - (↑(|z.im| / η)).re) * ((1 + M) * (1 + H)) ^ (↑(|z.im| / η)).re
  rw [← Complex.ofReal_mul, e, Complex.re_add_im, mul_rpow (by positivity) (by positivity),
    ← mul_assoc, ← rpow_add (by positivity), sub_add_cancel, rpow_one,
    rpow_def_of_pos (by positivity), Complex.ofReal_re] at h
  --> h : ‖g z‖ ≤ (1 + M) * rexp (log (1 + H) * (|z.im| / η))
  exact h.trans_eq (by ring_nf)

/-- A bound in a tube holds along each ray. -/
theorem hasExpType_of_tube {G : ComplexPoint → ℂ} (hG : Differentiable ℂ G) (hσ : 0 < σ)
    (h : ∀ p : ComplexPoint, ‖p.im‖ ≤ σ → ‖G p‖ ≤ M) (hω : ‖ω‖ = 1) :
    HasExpType σ 0 M fun r => G (ofSpace (r • ω)) := by
  refine Strip.of_entire (g := fun z => G (z • ofSpace ω)) hσ (by fun_prop)
    (fun r => congrArg G (by ext; simp [ofSpace])) fun z hz => (h _ ?_).trans (by simp)
  --> z : ℂ;  hz : |z.im| < σ  ⊢ ‖(z • ofSpace ω).im‖ ≤ σ
  rw [show (z • ofSpace ω).im = z.im • ω by ext; simp [ComplexPoint.im, ofSpace], norm_smul, hω,
    mul_one]
  --> ⊢ ‖z.im‖ ≤ σ
  exact hz.le

/-- A bound on an entire function of three variables holds along every line. -/
theorem tube_of_entire {G : ComplexPoint → ℂ} {Y : ℝ} {β : Space → ℝ} (hY : 0 < Y)
    (hG : Differentiable ℂ G) (h : ∀ p : ComplexPoint, ‖p.im‖ ≤ Y → ‖G p‖ ≤ β p.re) :
    Tube Y β fun x => G (ofSpace x) :=
  ⟨(hG.continuous.comp continuous_ofSpace).measurable, fun x ω =>
    .of_entire (g := fun z => G (ofSpace x + z • ofSpace ω)) hY (by fun_prop)
      (fun t => congrArg G (by ext; /-> x✝ : Fin 3  ⊢ (ofSpace x + ↑t • ofSpace ↑ω) x✝ = ofSpace (x + t • ↑ω) x✝ -/ simp [ofSpace]))
      fun z hz => (h _ (by simpa [Dir.norm_smul] using hz.le)).trans (by simp)⟩

-- Left out here: 174 repetitive declarations (schwarz_pow, frobenius_sq, frobenius_sq_eq_trace, …, norm_fredholmDet_le).
end Jellium.Math
end Jellium.Math.Complex.Lines
section Jellium.Math.Complex.Taylor
open MeasureTheory Filter Topology
open Complex (exp)
open scoped Shortcuts ComplexInnerProductSpace
namespace Jellium.Math

/-- Taylor's formula of second order, with Peano's remainder. -/
theorem exists_taylor_two {F : ℂ → ℂ} (hF : Differentiable ℂ F) :
    ∃ r : ℂ → ℂ, Tendsto r (𝓝 0) (𝓝 (iteratedDeriv 2 F 0 / 2)) ∧
      ∀ z, F z = F 0 + z * (iteratedDeriv 1 F 0 + z * r z) := by
  obtain ⟨G, hG, h⟩ := (hF.analyticAt 0).exists_eq_sum_add_pow_mul 3
  --> G : ℂ → ℂ;  hG : AnalyticAt ℂ G 0
  --> h : ∀ (z : ℂ), F z = ∑ i ∈ Finset.range 3, (z ^ i / ↑i.factorial) • iteratedDeriv i F 0 + z ^ 3 • G z
  refine ⟨fun z => iteratedDeriv 2 F 0 / 2 + z * G z,
    by simpa using (tendsto_id.mul hG.continuousAt).const_add (iteratedDeriv 2 F 0 / 2),
    fun z => ?_⟩
  --> z : ℂ  ⊢ F z = F 0 + z * (iteratedDeriv 1 F 0 + z * (fun z => iteratedDeriv 2 F 0 / 2 + z * G z) z)
  simp [h z, Finset.sum_range_succ]
  --> ⊢ F 0 + z * deriv F 0 + z ^ 2 / 2 * iteratedDeriv 2 F 0 + z ^ 3 * G z = F 0 + z * (deriv F 0 + z * (iteratedDeriv 2 F 0 / 2 + z * G z))
  ring

theorem exists_exp_eq :
    ∃ r : ℂ → ℂ, Tendsto r (𝓝 0) (𝓝 2⁻¹) ∧ ∀ z, exp z = 1 + z * (1 + z * r z) := by
  simpa [iteratedDeriv_eq_iterate] using exists_taylor_two Complex.differentiable_exp

private theorem tendsto_add_smul {E : Type*} [NormedAddCommGroup E] [NormedSpace ℂ E] {r : ℂ → E}
    {c : E} (h : Tendsto r (𝓝[≠] 0) (𝓝 c)) (a : E) :
    Tendsto (fun z => a + z • r z) (𝓝[≠] 0) (𝓝 a) := by
  simpa using ((tendsto_id'.2 nhdsWithin_le_nhds).smul h).const_add a

/-- Moments in terms of cumulants. -/
theorem iteratedDeriv_of_cumulants {F r r' : ℂ → ℂ} {D m v g s p : ℂ} (hF : Differentiable ℂ F)
    (hr : Tendsto r (𝓝[≠] 0) (𝓝 (v / 2))) (hr' : Tendsto r' (𝓝[≠] 0) (𝓝 (p / 2)))
    (h : ∀ᶠ z in 𝓝[≠] 0, F z = D * exp (z * (m + z * r z)) * (g + z * (-s + z * r' z))) :
    iteratedDeriv 1 F 0 = D * (g * m - s) ∧
    iteratedDeriv 2 F 0 = D * (g * (m ^ 2 + v) - 2 * m * s + p) := by
  -- Two expansions of one function agree term by term.
  have peel {a b c d : ℂ} {r r' : ℂ → ℂ} (hr : Tendsto r (𝓝[≠] 0) (𝓝 c))
      (hr' : Tendsto r' (𝓝[≠] 0) (𝓝 d)) (h : ∀ᶠ z in 𝓝[≠] 0, a + z * r z = b + z * r' z) :
      r =ᶠ[𝓝[≠] 0] r' ∧ c = d := by
    obtain rfl := tendsto_nhds_unique_of_eventuallyEq (tendsto_add_smul hr a)
      (tendsto_add_smul hr' b) h
    --> h : ∀ᶠ (z : ℂ) in 𝓝[≠] 0, a + z * r z = a + z * r' z
    refine (and_iff_left_of_imp (tendsto_nhds_unique_of_eventuallyEq hr hr')).2 ?_
    --> ⊢ r =ᶠ[𝓝[≠] 0] r'
    filter_upwards [h, self_mem_nhdsWithin] with z h hz using
      mul_left_cancel₀ hz (add_left_cancel h)
  obtain ⟨⟨t, ht, eF⟩, ρ, hρ, e⟩ := And.intro (exists_taylor_two hF) exists_exp_eq
  --> t : ℂ → ℂ;  ht : Tendsto t (𝓝 0) (𝓝 (iteratedDeriv 2 F 0 / 2))
  --> eF : ∀ (z : ℂ), F z = F 0 + z * (iteratedDeriv 1 F 0 + z * t z);  ρ : ℂ → ℂ
  --> hρ : Tendsto ρ (𝓝 0) (𝓝 2⁻¹);  e : ∀ (z : ℂ), exp z = 1 + z * (1 + z * ρ z)
  replace ht := ht.mono_left (nhdsWithin_le_nhds (s := {0}ᶜ))
  --> ht : Tendsto t (𝓝[≠] 0) (𝓝 (iteratedDeriv 2 F 0 / 2))
  have hm := tendsto_add_smul hr m
  --> hm : Tendsto (fun z => m + z • r z) (𝓝[≠] 0) (𝓝 m)
  have hs := tendsto_add_smul hr' (-s)
  --> hs : Tendsto (fun z => -s + z • r' z) (𝓝[≠] 0) (𝓝 (-s))
  have lim := ((((hr.add ((hm.pow 2).mul (hρ.comp (tendsto_add_smul hm 0)))).mul
    (tendsto_add_smul hs g)).add (hs.const_mul m)).add hr').const_mul D
  --> lim : Tendsto (fun x => D * ((r x + (m + x • r x) ^ 2 * (ρ ∘ fun z => 0 + z • (m + z • r z)) x) * (g + x • (-s + x • r' x)) + m * (-s + x • r' x) + r' x)) (𝓝[≠] 0) (𝓝 (D * ((v / 2 + m ^ 2 * 2⁻¹) * g + m * -s + p / 2)))
  obtain ⟨h₁, d₁⟩ := peel (a := F 0) (b := D * g) (tendsto_add_smul ht (iteratedDeriv 1 F 0))
    (tendsto_add_smul lim (D * (g * m - s))) <| h.mono fun z h => by
      --> z : ℂ;  h : F z = D * exp (z * (m + z * r z)) * (g + z * (-s + z * r' z))
      --> ⊢ F 0 + z * (iteratedDeriv 1 F 0 + z • t z) = D * g + z * (D * (g * m - s) + z • (D * ((r z + (m + z • r z) ^ 2 * (ρ ∘ fun z => 0 + z • (m + z • r z)) z) * (g + z • (-s + z • r' z)) + m * (-s + z • r' z) + r' z)))
      simp only [smul_eq_mul, Function.comp, zero_add, ← eF, h, e]
      --> ⊢ D * (1 + z * (m + z * r z) * (1 + z * (m + z * r z) * ρ (z * (m + z * r z)))) * (g + z * (-s + z * r' z)) = D * g + z * (D * (g * m - s) + z * (D * ((r z + (m + z * r z) ^ 2 * ρ (z * (m + z * r z))) * (g + z * (-s + z * r' z)) + m * (-s + z * r' z) + r' z)))
      ring
  --> h₁ : (fun z => iteratedDeriv 1 F 0 + z • t z) =ᶠ[𝓝[≠] 0] fun z => D * (g * m - s) + z • (D * ((r z + (m + z • r z) ^ 2 * (ρ ∘ fun z => 0 + z • (m + z • r z)) z) * (g + z • (-s + z • r' z)) + m * (-s + z • r' z) + r' z))
  --> d₁ : iteratedDeriv 1 F 0 = D * (g * m - s)
  exact ⟨d₁, by linear_combination 2 * (peel ht lim h₁).2⟩

section Operators

variable {H : Type*} [NormedAddCommGroup H] [InnerProductSpace ℂ H] [CompleteSpace H]
  {X Y K M₀ N₀ : H →L[ℂ] H} {M N : ℂ → H →L[ℂ] H}

/-- Between two Hilbert–Schmidt factors, the trace is continuous in the operator norm. -/
theorem tendsto_trace_mul_mul {l : Filter ℂ} (hX : IsHS X) (hY : IsHS Y) (hM : Tendsto M l (𝓝 M₀))
    (hN : Tendsto N l (𝓝 N₀)) :
    Tendsto (fun z => trace (X * M z * (Y * N z))) l (𝓝 (trace (X * M₀ * (Y * N₀)))) := by
  have tc (A B) := (hX.mul_right A).isTraceClass_mul (hY.mul_right B)
  --> tc : ∀ (A B : H →L[ℂ] H), IsTraceClass (X * A * (Y * B))
  refine ((IsBoundedBilinearMap.continuous (𝕜 := ℂ)
    (f := fun p : (H →L[ℂ] H) × _ => trace (X * p.1 * (Y * p.2)))
    ⟨?_, ?_, ?_, ?_, max 1 (hsNorm X * hsNorm Y), by simp, fun A B => ?_⟩).tendsto _).comp
    (hM.prodMk_nhds hN)
  --> ⊢ ∀ (x₁ x₂ y : H →L[ℂ] H), trace (X * (x₁ + x₂, y).1 * (Y * (x₁ + x₂, y).2)) = trace (X * (x₁, y).1 * (Y * (x₁, y).2)) + trace (X * (x₂, y).1 * (Y * (x₂, y).2))
  iterate 4 simp only [mul_add, add_mul, (tc ..).trace_add (tc ..), mul_smul_comm, smul_mul_assoc,
    trace_smul, smul_eq_mul, implies_true]
  --> A B : H →L[ℂ] H  ⊢ ‖trace (X * (A, B).1 * (Y * (A, B).2))‖ ≤ max 1 (hsNorm X * hsNorm Y) * ‖A‖ * ‖B‖
  have a := hX.hsLe.mul_right (le_refl ‖A‖)
  --> a : HSLe (X * A) (hsNorm X * ‖A‖)
  have b := hY.hsLe.mul_right (le_refl ‖B‖)
  --> b : HSLe (Y * B) (hsNorm Y * ‖B‖)
  linear_combination (a.1.norm_trace_mul_le b.1).trans
      (mul_le_mul a.2 b.2 (hsNorm_nonneg _) a.nonneg) +
    ‖A‖ * ‖B‖ * le_max_right 1 (hsNorm X * hsNorm Y)

/-- The logarithm of a determinant, to second order. -/
theorem exists_log_det (hX : IsHS X) (hY : IsHS Y) (hK : IsTraceClass (X * K))
    (hM : Tendsto M (𝓝[≠] 0) (𝓝 M₀)) :
    ∃ r : ℂ → ℂ, Tendsto r (𝓝[≠] 0) (𝓝 (trace (X * M₀ * Y) - trace ((X * K) ^ 2) / 2)) ∧
      ∀ᶠ z in 𝓝[≠] 0,
        let A := z • (X * (K + z • (M z * Y)))
        IsTraceClass A ∧ fredholmDet (1 + A) = exp (z * (trace (X * K) + z * r z)) := by
  have hN := tendsto_add_smul (hM.mul_const Y) K
  --> hN : Tendsto (fun z => K + z • (M z * Y)) (𝓝[≠] 0) (𝓝 K)
  have tc (z : ℂ) : IsTraceClass (X * (K + z • (M z * Y))) ∧
      trace (X * (K + z • (M z * Y))) = trace (X * K) + z * trace (X * M z * Y) := by
    have t := ((hX.mul_right (M z)).isTraceClass_mul hY).smul z
    --> t : IsTraceClass (z • (X * M z * Y))
    rw [mul_add, mul_smul_comm, ← mul_assoc, hK.trace_add t, trace_smul]
    --> ⊢ IsTraceClass (X * K + z • (X * M z * Y)) ∧ … = trace (X * K) + z * trace (X * M z * Y)
    exact ⟨hK.add t, rfl⟩
  obtain ⟨N, e⟩ : ∃ N : ℂ → _, ∀ z, K + z • (M z * Y) = N z := ⟨_, fun _ => rfl⟩
  --> N : ℂ → H →L[ℂ] H;  e : ∀ (z : ℂ), K + z • (M z * Y) = N z
  simp only [e] at hN tc ⊢
  --> hN : Tendsto (fun z => N z) (𝓝[≠] 0) (𝓝 K)
  --> tc : ∀ (z : ℂ), IsTraceClass (X * N z) ∧ trace (X * N z) = trace (X * K) + z * trace (X * M z * Y)
  --> ⊢ ∃ r, … ∧ ∀ᶠ (z : ℂ) in 𝓝[≠] 0, IsTraceClass (z • (X * N z)) ∧ fredholmDet (1 + z • (X * N z)) = exp (z * (trace (X * K) + z * r z))
  have θ := (tendsto_add_smul (hN.const_mul X) 0).norm
  --> θ : Tendsto (fun x => ‖0 + x • (X * N x)‖) (𝓝[≠] 0) (𝓝 ‖0‖)
  simp only [zero_add, norm_zero] at θ
  -- For small `z`, the logarithm of the determinant is the trace less a correction `δ`.
  --> θ : Tendsto (fun x => ‖x • (X * N x)‖) (𝓝[≠] 0) (𝓝 0)
  obtain ⟨δ, hδ⟩ := ((θ.eventually_lt_const one_pos).mono fun z =>
    ((tc z).1.smul z).exists_log_fredholmDet le_rfl).choice
  -- To leading order, that is half the trace of the square.
  --> δ : ℂ → ℂ
  --> hδ : ∀ᶠ (x : ℂ) in 𝓝[≠] 0, fredholmDet (1 + x • (X * N x)) = exp (trace (x • (X * N x)) - δ x) ∧ ‖δ x‖ ≤ hsNorm (x • (X * N x)) ^ 2 / (2 * (1 - ‖x • (X * N x)‖)) ∧ ‖δ x - trace ((x • (X * N x)) ^ 2) / 2‖ ≤ hsNorm (x • (X * N x)) ^ 2 * ‖x • (X * N x)‖ / (3 * (1 - ‖x • (X * N x)‖))
  have lim : Tendsto (fun z => δ z / z ^ 2 - trace (X * N z * (X * N z)) / 2) (𝓝[≠] 0) (𝓝 0) := by
    have b := ((hN.norm.const_mul (hsNorm X)).pow 2).mul
      (θ.div ((θ.const_sub 1).const_mul 3) (by simp))
    --> b : Tendsto (fun x => (hsNorm X * ‖N x‖) ^ 2 * ((fun x => ‖x • (X * N x)‖) / fun x => 3 * (1 - ‖x • (X * N x)‖)) x) (𝓝[≠] 0) (𝓝 ((hsNorm X * ‖K‖) ^ 2 * (0 / (3 * (1 - 0)))))
    rw [zero_div, mul_zero] at b
    --> b : Tendsto … (𝓝[≠] 0) (𝓝 0)
    refine squeeze_zero_norm' ?_ b
    --> ⊢ ∀ᶠ (n : ℂ) in 𝓝[≠] 0, ‖δ n / n ^ 2 - trace (X * N n * (X * N n)) / 2‖ ≤ (hsNorm X * ‖N n‖) ^ 2 * ((fun x => ‖x • (X * N x)‖) / fun x => 3 * (1 - ‖x • (X * N x)‖)) n
    filter_upwards [hδ, self_mem_nhdsWithin, θ.eventually_lt_const one_pos] with z h (hz : z ≠ 0) lt
    --> z : ℂ
    --> h : fredholmDet (1 + z • (X * N z)) = exp (trace (z • (X * N z)) - δ z) ∧ ‖δ z‖ ≤ hsNorm (z • (X * N z)) ^ 2 / (2 * (1 - ‖z • (X * N z)‖)) ∧ ‖δ z - trace ((z • (X * N z)) ^ 2) / 2‖ ≤ hsNorm (z • (X * N z)) ^ 2 * ‖z • (X * N z)‖ / (3 * (1 - ‖z • (X * N z)‖))
    --> hz : z ≠ 0;  lt : ‖z • (X * N z)‖ < 1
    --> ⊢ ‖δ z / z ^ 2 - trace (X * N z * (X * N z)) / 2‖ ≤ (hsNorm X * ‖N z‖) ^ 2 * … z
    refine le_trans ?_ (mul_le_mul_of_nonneg_right (hX.hsLe.mul_right le_rfl).sq_le
      (div_nonneg (norm_nonneg _) (by linarith)))
    --> ⊢ … ≤ hsNorm (X * N z) ^ 2 * …
    simp only [hsNorm_smul, smul_pow, trace_smul, sq (X * _), mul_div_assoc] at h
    --> h : fredholmDet (1 + z • (X * N z)) = exp (z * trace (X * N z) - δ z) ∧ ‖δ z‖ ≤ (‖z‖ * hsNorm (X * N z)) ^ 2 / (2 * (1 - ‖z • (X * N z)‖)) ∧ ‖δ z - z ^ 2 * (trace (X * N z * (X * N z)) / 2)‖ ≤ (‖z‖ * hsNorm (X * N z)) ^ 2 * (‖z • (X * N z)‖ / (3 * (1 - ‖z • (X * N z)‖)))
    rw [div_sub' (pow_ne_zero 2 hz), norm_div, norm_pow, div_le_iff₀ (by positivity), Pi.div_apply]
    --> ⊢ ‖δ z - z ^ 2 * (trace (X * N z * (X * N z)) / 2)‖ ≤ hsNorm (X * N z) ^ 2 * (‖z • (X * N z)‖ / (3 * (1 - ‖z • (X * N z)‖))) * ‖z‖ ^ 2
    linear_combination h.2.2
  refine ⟨fun z => trace (X * M z * Y) - δ z / z ^ 2, ?_, ?_⟩
  --> ⊢ Tendsto (fun z => trace (X * M z * Y) - δ z / z ^ 2) (𝓝[≠] 0) …
  · simpa only [mul_one, sub_add_cancel, zero_add, sq] using
      (tendsto_trace_mul_mul hX hY hM (tendsto_const_nhds (x := 1))).sub
        (lim.add ((tendsto_trace_mul_mul hX hX hN hN).div_const 2))
  --> ⊢ ∀ᶠ (z : ℂ) in 𝓝[≠] 0, IsTraceClass (z • (X * N z)) ∧ fredholmDet (1 + z • (X * N z)) = exp (z * (trace (X * K) + z * (fun z => trace (X * M z * Y) - δ z / z ^ 2) z))
  · filter_upwards [hδ, self_mem_nhdsWithin] with z h (hz : z ≠ 0)
    --> z : ℂ
    --> h : fredholmDet (1 + z • (X * N z)) = exp (trace (z • (X * N z)) - δ z) ∧ ‖δ z‖ ≤ hsNorm (z • (X * N z)) ^ 2 / (2 * (1 - ‖z • (X * N z)‖)) ∧ ‖δ z - trace ((z • (X * N z)) ^ 2) / 2‖ ≤ hsNorm (z • (X * N z)) ^ 2 * ‖z • (X * N z)‖ / (3 * (1 - ‖z • (X * N z)‖))
    --> hz : z ≠ 0
    --> ⊢ IsTraceClass (z • (X * N z)) ∧ fredholmDet (1 + z • (X * N z)) = exp (z * (trace (X * K) + z * (trace (X * M z * Y) - δ z / z ^ 2)))
    exact ⟨(tc z).1.smul z, h.1.trans (congrArg exp (by rw [trace_smul, (tc z).2]; /-> ⊢ z * (trace (X * K) + z * trace (X * M z * Y)) - δ z = z * … -/ field))⟩

/-- An inverse, to second order. -/
theorem exists_inverse_expansion (K : H →L[ℂ] H) (hM : Tendsto M (𝓝[≠] 0) (𝓝 M₀)) :
    ∃ N : ℂ → H →L[ℂ] H, Tendsto N (𝓝[≠] 0) (𝓝 (K * K - M₀)) ∧
      ∀ᶠ z : ℂ in 𝓝[≠] 0, (1 + z • (K + z • M z)) * (1 + z • (-K + z • N z)) = 1 := by
  have hB := tendsto_add_smul hM K
  --> hB : Tendsto (fun z => K + z • M z) (𝓝[≠] 0) (𝓝 K)
  have hT := tendsto_add_smul hB 1
  --> hT : Tendsto (fun z => 1 + z • (K + z • M z)) (𝓝[≠] 0) (𝓝 1)
  have lim := (((NormedRing.inverse_continuousAt 1).tendsto.comp hT).mul (hB.mul hB)).sub hM
  --> lim : Tendsto (fun x => (Ring.inverse ∘ fun z => 1 + z • (K + z • M z)) x * ((K + x • M x) * (K + x • M x)) - M x) (𝓝[≠] 0) (𝓝 (Ring.inverse ↑1 * (K * K) - M₀))
  rw [Units.val_one, Ring.inverse_one, one_mul] at lim
  --> lim : Tendsto … (𝓝[≠] 0) (𝓝 (K * K - M₀))
  refine ⟨_, lim, (hT.eventually (Units.nhds 1)).mono fun z h => ?_⟩
  --> z : ℂ;  h : IsUnit (1 + z • (K + z • M z))
  --> ⊢ (1 + z • (K + z • M z)) * (1 + z • (-K + z • ((Ring.inverse ∘ fun z => 1 + z • (K + z • M z)) z * ((K + z • M z) * (K + z • M z)) - M z))) = 1
  have e := Ring.mul_inverse_cancel_left _ ((K + z • M z) * (K + z • M z)) h
  --> e : (1 + z • (K + z • M z)) * (Ring.inverse (1 + z • (K + z • M z)) * ((K + z • M z) * (K + z • M z))) = (K + z • M z) * (K + z • M z)
  rw [mul_add, mul_smul_comm, mul_add, mul_smul_comm, mul_sub, Function.comp, e]
  --> ⊢ (1 + z • (K + z • M z)) * 1 + z • ((1 + z • (K + z • M z)) * -K + z • ((K + z • M z) * (K + z • M z) - (1 + z • (K + z • M z)) * M z)) = 1
  simp only [mul_add, add_mul, mul_smul_comm, smul_mul_assoc, mul_one, one_mul, mul_neg]
  --> ⊢ 1 + z • (K + z • M z) + z • (-(K + z • (K * K + z • (M z * K))) + z • (K * K + z • (M z * K) + z • (K * M z + z • (M z * M z)) - (M z + z • (K * M z + z • (M z * M z))))) = 1
  module

end Operators

section

variable {E : Type} [NormedAddCommGroup E] [NormedSpace ℂ E] [FiniteDimensional ℂ E] {j : ℕ} {c : ℂ}

/-- The Taylor coefficients in one variable are entire in the others. -/
theorem differentiable_iteratedDeriv {F : E → ℂ → ℂ}
    (h : Differentiable ℂ fun p : E × ℂ => F p.1 p.2) (j : ℕ) :
    Differentiable ℂ fun x => iteratedDeriv j (F x) 0 := by
  induction j generalizing F with
  --> ⊢ Differentiable ℂ fun x => iteratedDeriv 0 (F x) 0
  | zero => exact h.comp (differentiable_id.prodMk (differentiable_const 0))
  | succ j ih => ?_
  --> ih : ∀ {F : E → ℂ → ℂ}, (Differentiable ℂ fun p => F p.1 p.2) → Differentiable ℂ fun x => iteratedDeriv j (F x) 0
  --> ⊢ Differentiable ℂ fun x => iteratedDeriv (j + 1) (F x) 0
  simp only [iteratedDeriv_succ']
  --> ⊢ Differentiable ℂ fun x => iteratedDeriv j (deriv (F x)) 0
  have K := isCompact_closedBall (0 : ℂ) 1
  --> K : IsCompact (Metric.closedBall 0 1)
  have d (x) : Differentiable ℂ (F x) := h.comp ((differentiable_const x).prodMk differentiable_id)
  have c := h.continuous
  -- A derivative is a limit of difference quotients, which are entire and locally bounded.
  --> c : Continuous[instTopologicalSpaceProd, _] fun p => F p.1 p.2
  refine ih <| differentiable_of_limit
    (F := fun n p => (2⁻¹ ^ (n + 1) : ℂ)⁻¹ • (F p.1 (p.2 + 2⁻¹ ^ (n + 1)) - F p.1 p.2))
    (K.continuous_sSup (f := fun (p : E × ℂ) w => ‖F p.1 (p.2 + w) - F p.1 p.2‖) (by fun_prop))
    (fun p n => ?_) (fun p => (d _ _).hasDerivAt.tendsto_slope_zero.comp (tendsto_nhdsWithin_iff.2
      ⟨(tendsto_add_atTop_iff_nat 1).2 (tendsto_pow_atTop_nhds_zero_of_norm_lt_one (by norm_num)),
        by simp⟩)) fun n => by fun_prop
  --> p : E × ℂ;  n : ℕ
  --> ⊢ ‖(2⁻¹ ^ (n + 1))⁻¹ • (F p.1 (p.2 + 2⁻¹ ^ (n + 1)) - F p.1 p.2)‖ ≤ sSup ((fun w => ‖F p.1 (p.2 + w) - F p.1 p.2‖) '' Metric.closedBall 0 1)
  rw [norm_smul, norm_inv, inv_mul_le_iff₀' (by simp)]
  --> ⊢ ‖F p.1 (p.2 + 2⁻¹ ^ (n + 1)) - F p.1 p.2‖ ≤ … * ‖2⁻¹ ^ (n + 1)‖
  refine le_of_eq_of_le (by simp) (norm_sub_le_of_disc
    (f := fun z => F p.1 (p.2 + z * 2⁻¹ ^ (n + 1))) (by fun_prop) (norm_nonneg _)
    ((norm_pow ..).trans_lt (pow_lt_one₀ (norm_nonneg _) (by norm_num) n.succ_ne_zero)) fun z hz =>
      le_csSup (K.bddAbove_image (by fun_prop)) ⟨z * 2⁻¹ ^ (n + 1), by simpa using hz, by simp⟩)

end

end Jellium.Math

end Jellium.Math.Complex.Taylor

section Jellium.Math.Approximation.Moments

/-!
# The integrals of Chebyshev's polynomials

With `Tₖ x = cos (k arccos x)`, the integral over `[-1, 1]` is `2 / (1 - k²)` for even `k`, and 0
for odd `k`. The numerics take their quadrature rules from the certificate, and test them against
these values.
-/

open MeasureTheory Real Finset
open Complex (I)
open scoped Shortcuts

namespace Jellium.Math

/-- The integral of the Chebyshev polynomial `Tₖ` over `[-1, 1]`. -/
noncomputable def chebyshevMoment (k : ℕ) : ℝ := if k % 2 = 0 then 2 / (1 - (k : ℝ) ^ 2) else 0

/-- The integrals of the Chebyshev polynomials. -/
theorem integral_cos_mul_arccos (k : ℕ) : ∫ x in -1..1, cos (k * arccos x) = chebyshevMoment k := …  -- left out, as it's much like another proof

end Jellium.Math

end Jellium.Math.Approximation.Moments

section Jellium.Math.Approximation.Quadrature

/-!
# Quadrature of analytic functions

The Chebyshev coefficients of a function that is bounded on a Bernstein ellipse decay geometrically.
So any rule with positive weights that nearly integrates the first Chebyshev polynomials has a small
error. Its nodes need not be the exact roots of anything.

The ellipse with the parameter `η` consists of the points `cos (θ + η i)`. The main statement is
`IsRule.norm_error_le`, and `RuleChecks.isRule` reads `Rules.py`.
-/

open MeasureTheory Real Finset
open Complex (I)
open scoped Shortcuts

namespace Jellium.Math

variable {η M ε : ℝ}

/-- The Chebyshev series of an entire function, whose coefficients fall like `exp (-η k)`. -/
theorem exists_chebyshev_series {f : ℂ → ℂ} (hf : Differentiable ℂ f) (hη : 0 < η)
    (hM : ∀ θ : ℝ, ‖f (Complex.cos (θ + η * I))‖ ≤ M) :
    ∃ c : ℤ → ℂ, Summable c ∧ (∀ k, ‖c k‖ ≤ M * exp (-η) ^ k.natAbs) ∧
      ∀ x : ℝ, |x| ≤ 1 → HasSum (fun k => c k * cos (k.natAbs * arccos x)) (f x) := by
  have : Fact (0 < 2 * π) := ⟨two_pi_pos⟩
  obtain ⟨g, hg⟩ : ∃ g : C(AddCircle (2 * π), ℂ), ∀ θ : ℝ, g θ = f (cos θ) :=
    ⟨⟨_, hf.continuous.comp (Complex.continuous_ofReal.comp Angle.continuous_cos)⟩, fun _ => rfl⟩
  have he (k : ℤ) (θ : ℝ) : fourier k (θ : AddCircle (2 * π)) = Complex.exp (k * θ * I) := by
    rw [fourier_coe_apply]; exact congrArg _ (by push_cast; field)
  -- Expand `f (cos θ)` in a Fourier series, and move the contour of each coefficient by `i y`.
  have shift (k : ℤ) (y : ℝ) (hM : ∀ θ : ℝ, ‖f (Complex.cos (θ + y * I))‖ ≤ M) :
      ‖fourierCoeff g k‖ ≤ M * exp (k * y) := by
    let G (z : ℂ) := f (Complex.cos z) * Complex.exp (-k * z * I)
    have hp (z) : G ((2 * π : ℝ) + z) = G z :=      congrArg₂ HMul.hMul (by simp [Complex.cos_add])
      (Complex.exp_eq_exp_iff_exists_int.2 ⟨-k, by push_cast; /-> z : ℂ  ⊢ -↑k * (2 * ↑π + z) * I = -↑k * z * I + -↑k * (2 * ↑π * I) -/ ring⟩)
    have h := Complex.integral_boundary_rect_eq_zero_of_differentiableOn G ⟨0, 0⟩ ⟨2 * π, y⟩
      (Differentiable.differentiableOn (by fun_prop))
    simp only [hp, Complex.ofReal_zero, zero_add, zero_mul, add_zero, add_sub_cancel_right,
      sub_eq_zero] at h
    --> h : ∫ (x : ℝ) in 0..2 * π, G ↑x = ∫ (x : ℝ) in 0..2 * π, G (↑x + ↑y * I)
    simp only [fourierCoeff_eq_intervalIntegral _ _ 0, he, hg, zero_add, smul_eq_mul, Int.cast_neg,
      mul_comm (Complex.exp _), Complex.ofReal_cos]
    --> ⊢ ‖(1 / (2 * π)) • ∫ (x : ℝ) in 0..2 * π, f (Complex.cos ↑x) * Complex.exp (-↑k * ↑x * I)‖ ≤ M * rexp (↑k * y)
    rw [h, norm_smul, one_div, norm_inv, inv_mul_le_iff₀' (by simp [pi_pos])]
    --> ⊢ ‖∫ (x : ℝ) in 0..2 * π, G (↑x + ↑y * I)‖ ≤ M * rexp (↑k * y) * ‖2 * π‖
    exact (intervalIntegral.norm_integral_le_of_norm_le_const fun θ _ =>
      norm_mul_le_of_le (hM θ) (show _ ≤ exp (k * y) by simp [Complex.norm_exp])).trans_eq
      (by rw [sub_zero, norm_eq_abs])
  have hc (k : ℤ) : ‖fourierCoeff g k‖ ≤ M * exp (-η) ^ k.natAbs := by
    obtain ⟨j, rfl | rfl⟩ := k.eq_nat_or_neg
    --> j : ℕ  ⊢ ‖fourierCoeff ⇑g ↑j‖ ≤ M * rexp (-η) ^ (↑j).natAbs
    · simpa [← exp_nat_mul] using
        shift j (-η) fun θ => by rw [← Complex.cos_neg, neg_add]; /-> θ : ℝ  ⊢ ‖f (Complex.cos (-↑θ + -(↑(-η) * I)))‖ ≤ M -/ simpa using hM (-θ)
    --> j : ℕ  ⊢ ‖fourierCoeff (⇑g) (-↑j)‖ ≤ M * rexp (-η) ^ (-↑j).natAbs
    · simpa [← exp_nat_mul] using shift (-j) η hM
  have hq := (summable_geometric_of_lt_one (exp_nonneg (-η)) (by simpa)).mul_left M
  --> hq : Summable fun i => M * rexp (-η) ^ i
  have hs : Summable (fourierCoeff g) := .of_norm_bounded
    (.of_nat_of_neg (by simpa only [Int.natAbs_natCast])
      (by simpa only [Int.natAbs_neg, Int.natAbs_natCast])) hc
  refine ⟨_, hs, hc, fun x hx => ?_⟩
  -- The mean of the series at `θ` and at `-θ` has only cosines.
  --> x : ℝ;  hx : |x| ≤ 1  ⊢ HasSum (fun k => fourierCoeff (⇑g) k * ↑(cos (↑k.natAbs * arccos x))) (f ↑x)
  have h (θ : ℝ) := has_pointwise_sum_fourier_series_of_summable hs θ
  --> h : ∀ (θ : ℝ), HasSum (fun i => fourierCoeff (⇑g) i • (fourier i) ↑θ) (g ↑θ)
  simp only [he, hg] at h
  --> h : ∀ (θ : ℝ), HasSum (fun i => fourierCoeff (⇑g) i • Complex.exp (↑i * ↑θ * I)) (f ↑(cos θ))
  replace h := ((h (arccos x)).add (h (-arccos x))).div_const 2
  --> h : HasSum (fun i => (fourierCoeff (⇑g) i • Complex.exp (↑i * ↑(arccos x) * I) + fourierCoeff (⇑g) i • Complex.exp (↑i * ↑(-arccos x) * I)) / 2) ((f ↑(cos (arccos x)) + f ↑(cos (-arccos x))) / 2)
  rw [cos_neg, add_self_div_two, cos_arccos (abs_le.1 hx).1 (abs_le.1 hx).2] at h
  --> h : HasSum … (f ↑x)
  refine h.congr_fun fun k => ?_
  --> k : ℤ
  --> ⊢ … = (fourierCoeff (⇑g) k • Complex.exp (↑k * ↑(arccos x) * I) + fourierCoeff (⇑g) k • Complex.exp (↑k * ↑(-arccos x) * I)) / 2
  rw [← cos_abs, Nat.cast_natAbs, Int.cast_abs, abs_mul, abs_abs, ← abs_mul, cos_abs]
  --> ⊢ fourierCoeff (⇑g) k * ↑(cos (↑k * arccos x)) = …
  push_cast [Complex.cos, smul_eq_mul, mul_neg]
  --> ⊢ fourierCoeff (⇑g) k * ((Complex.exp (↑k * ↑(arccos x) * I) + Complex.exp (-(↑k * ↑(arccos x)) * I)) / 2) = (fourierCoeff (⇑g) k * Complex.exp (↑k * ↑(arccos x) * I) + fourierCoeff (⇑g) k * Complex.exp (-(↑k * ↑(arccos x)) * I)) / 2
  ring

/-- The `n` nodes `x` and weights `w` integrate `T₀, …, T_{N-1}` on `[-1, 1]` to within `ε`. -/
structure IsRule (n N : ℕ) (x w : ℕ → ℝ) (ε : ℝ) : Prop where
  degree_pos : 0 < N
  node : ∀ i < n, |x i| < 1 ∧ 0 < w i
  moment : ∀ k < N, |chebyshevMoment k - ∑ i ∈ range n, w i * cos (k * arccos (x i))| ≤ ε

/-- The error of a rule as in `IsRule`, for a function that is at most 1 on the ellipse with the
parameter `η`. -/
noncomputable def ruleError (N : ℕ) (ε η : ℝ) : ℝ := 2 * (ε + 4 * exp (-η) ^ N) / (1 - exp (-η))

namespace IsRule

variable {n N : ℕ} {x w : ℕ → ℝ} (h : IsRule n N x w ε)
include h

theorem sum_weight_le : ∑ i ∈ range n, w i ≤ 2 + ε := by
  simpa [chebyshevMoment] using (abs_le.1 (h.moment 0 h.degree_pos)).1

/-- The rule errs by at most `ε` on the first `N` Chebyshev polynomials, and by 4 more on the
others. -/
theorem abs_error_le (k : ℕ) :
    |chebyshevMoment k - ∑ i ∈ range n, w i * cos (k * arccos (x i))| ≤
      ε + if k < N then 0 else 4 := by
  split_ifs with hk
  --> hk : k < N  ⊢ |chebyshevMoment k - ∑ i ∈ range n, w i * cos (↑k * arccos (x i))| ≤ ε + 0
  · exact (h.moment k hk).trans (add_zero ε).ge
  --> hk : ¬k < N  ⊢ |chebyshevMoment k - ∑ i ∈ range n, w i * cos (↑k * arccos (x i))| ≤ ε + 4
  rw [← integral_cos_mul_arccos, ← norm_eq_abs]
  --> ⊢ ‖(∫ (x : ℝ) in -1..1, cos (↑k * arccos x)) - ∑ i ∈ range n, w i * cos (↑k * arccos (x i))‖ ≤ ε + 4
  refine (norm_sub_le_of_le
    (intervalIntegral.norm_integral_le_of_norm_le_const (C := 1) fun _ _ => ?_)
    ((norm_sum_le_of_le _ fun i hi => ?_).trans h.sum_weight_le)).trans_eq (by norm_num; /-> ⊢ 2 + (2 + ε) = ε + 4 -/ ring)
  --> x✝ : x✝¹ ∈ Set.uIoc (-1) 1  ⊢ ‖cos (↑k * arccos x✝¹)‖ ≤ 1
  · exact abs_cos_le_one _
  --> i : ℕ;  hi : i ∈ range n  ⊢ ‖w i * cos (↑k * arccos (x i))‖ ≤ w i
  · rw [norm_mul, norm_of_nonneg (h.node i (mem_range.1 hi)).2.le]
    --> ⊢ w i * ‖cos (↑k * arccos (x i))‖ ≤ w i
    exact mul_le_of_le_one_right (h.node i (mem_range.1 hi)).2.le (abs_cos_le_one _)

variable {E : Type*} [NormedAddCommGroup E] [NormedSpace ℂ E] [CompleteSpace E] {f : ℂ → E}

/-- **The error of a rule**, for a function that is at most `M` on an ellipse with foci `±1`. -/
theorem norm_error_le (hf : Differentiable ℂ f) (hη : 0 < η)
    (hM : ∀ θ : ℝ, ‖f (Complex.cos (θ + η * I))‖ ≤ M) :
    ‖(∫ t in -1..1, f t) - ∑ i ∈ range n, w i • f (x i)‖ ≤ M * ruleError N ε η := by
  -- A linear functional reduces the claim to complex values.
  obtain ⟨φ, hφ, hv⟩ := exists_dual_vector'' ℂ ((∫ t in -1..1, f t) - ∑ i ∈ range n, w i • f (x i))
  --> φ : StrongDual ℂ E;  hφ : ‖φ‖ ≤ 1
  --> hv : φ ((∫ (t : ℝ) in -1..1, f ↑t) - ∑ i ∈ range n, w i • f ↑(x i)) = ↑‖(∫ (t : ℝ) in -1..1, f ↑t) - ∑ i ∈ range n, w i • f ↑(x i)‖
  rw [← norm_norm, ← norm_algebraMap' ℂ, RCLike.algebraMap_eq_ofReal, ← hv, φ.map_sub, map_sum,
    ← φ.intervalIntegral_comp_comm
      ((hf.continuous.comp' Complex.continuous_ofReal).intervalIntegrable _ _)]
  --> ⊢ ‖(∫ (x : ℝ) in -1..1, φ (f ↑x)) - ∑ x_1 ∈ range n, φ (w x_1 • f ↑(x x_1))‖ ≤ M * ruleError N ε η
  obtain ⟨c, hs, hc, hsum⟩ := exists_chebyshev_series (φ.differentiable.fun_comp hf) hη
    fun θ => (φ.le_of_opNorm_le_of_le hφ (hM θ)).trans_eq (one_mul M)
  -- Apply the integral and the rule to each term of the Chebyshev series.
  --> c : ℤ → ℂ;  hs : Summable c;  hc : ∀ (k : ℤ), ‖c k‖ ≤ M * rexp (-η) ^ k.natAbs
  --> hsum : ∀ (x : ℝ), |x| ≤ 1 → HasSum (fun k => c k * ↑(cos (↑k.natAbs * arccos x))) (φ (f ↑x))
  have h₁ := intervalIntegral.hasSum_integral_of_dominated_convergence (μ := volume) (a := -1)
    (b := 1) (F := fun k t => c k * cos (k.natAbs * arccos t)) (fun k _ => ‖c k‖ * 1)
    (fun _ => Continuous.aestronglyMeasurable (by fun_prop))
    (fun _ => .of_forall fun _ _ =>
      norm_mul_le_of_le le_rfl ((Complex.norm_real _).trans_le (abs_cos_le_one _)))
    (.of_forall fun _ _ => hs.norm.mul_right 1) intervalIntegrable_const
    (.of_forall fun t ht => hsum t (by simpa [abs_le] using Set.uIoc_subset_uIcc ht))
  --> h₁ : HasSum (fun n => ∫ (t : ℝ) in -1..1, c n * ↑(cos (↑n.natAbs * arccos t))) (∫ (t : ℝ) in -1..1, φ (f ↑t))
  have h₂ := h₁.sub (hasSum_sum fun i hi =>
    (hsum _ (h.node i (mem_range.1 hi)).1.le).mul_left (w i : ℂ))
  --> h₂ : HasSum (fun b => (∫ (t : ℝ) in -1..1, c b * ↑(cos (↑b.natAbs * arccos t))) - ∑ i ∈ range n, ↑(w i) * (c b * ↑(cos (↑b.natAbs * arccos (x i))))) ((∫ (t : ℝ) in -1..1, φ (f ↑t)) - ∑ i ∈ range n, ↑(w i) * φ (f ↑(x i)))
  simp only [intervalIntegral.integral_const_mul, intervalIntegral.integral_ofReal,
    integral_cos_mul_arccos, mul_left_comm _ (c _), ← mul_sum, ← mul_sub, ← Complex.ofReal_mul,
    ← Complex.ofReal_sum, ← Complex.ofReal_sub] at h₂
  -- The errors of the terms form two geometric series.
  --> h₂ : HasSum (fun b => c b * ↑(chebyshevMoment b.natAbs - ∑ i ∈ range n, w i * cos (↑b.natAbs * arccos (x i)))) …
  have hq := (hasSum_geometric_of_lt_one (exp_nonneg (-η)) (by simpa)).mul_left M
  --> hq : HasSum (fun i => M * rexp (-η) ^ i) (M * (1 - rexp (-η))⁻¹)
  have htail := ((hq.mul_right (exp (-η) ^ N * 4)).congr_fun
    (g := fun k => M * exp (-η) ^ (k + N) * if k + N < N then 0 else 4)
    fun k => by rw [ite_eq_right (by omega)]; /-> k : ℕ  ⊢ M * rexp (-η) ^ (k + N) * 4 = M * rexp (-η) ^ k * (rexp (-η) ^ N * 4) -/ ring)
  --> htail : HasSum (fun k => M * rexp (-η) ^ (k + N) * if k + N < N then 0 else 4) (M * (1 - rexp (-η))⁻¹ * (rexp (-η) ^ N * 4))
  have hu := (hq.mul_right ε).add
    (HasSum.sum_range_add (f := fun k => M * exp (-η) ^ k * if k < N then 0 else 4) htail)
  --> hu : HasSum (fun b => M * rexp (-η) ^ b * ε + M * rexp (-η) ^ b * if b < N then 0 else 4) (M * (1 - rexp (-η))⁻¹ * ε + ((∑ i ∈ range N, M * rexp (-η) ^ i * if i < N then 0 else 4) + M * (1 - rexp (-η))⁻¹ * (rexp (-η) ^ N * 4)))
  rw [sum_eq_zero fun k hk => by rw [ite_eq_left (mem_range.1 hk), mul_zero], zero_add] at hu
  --> hu : HasSum … (M * (1 - rexp (-η))⁻¹ * ε + …)
  have hle (k : ℤ) :=
    norm_mul_le_of_le (hc k) ((Complex.norm_real _).trans_le (h.abs_error_le k.natAbs))
  --> hle : ∀ (k : ℤ), ‖c k * ↑(chebyshevMoment k.natAbs - ∑ i ∈ range n, w i * cos (↑k.natAbs * arccos (x i)))‖ ≤ M * rexp (-η) ^ k.natAbs * (ε + if k.natAbs < N then 0 else 4)
  simp only [mul_add] at hle
  --> hle : ∀ (k : ℤ), … ≤ M * rexp (-η) ^ k.natAbs * ε + M * rexp (-η) ^ k.natAbs * if k.natAbs < N then 0 else 4
  simp only [φ.map_smul_of_tower, Complex.real_smul]
  --> ⊢ ‖(∫ (x : ℝ) in -1..1, φ (f ↑x)) - ∑ x_1 ∈ range n, ↑(w x_1) * φ (f ↑(x x_1))‖ ≤ M * ruleError N ε η
  refine (h₂.norm_le_of_bounded
      (.of_nat_of_neg (hu.congr_fun fun k => ?_) (hu.congr_fun fun k => ?_)) hle).trans
      ((sub_le_self _ ((norm_nonneg _).trans (hle 0))).trans_eq (by rw [ruleError]; ring)) <;>
    simp only [Int.natAbs_neg, Int.natAbs_natCast]

end IsRule

open Numerics

/-- The assertion of `Rules.py`. -/
def RuleChecks : Prop :=
  ∀ q < up_rules, 0 < up_rule_size q ∧
    (∀ i < up_rule_size q, |up_node q i| < 1 ∧ 0 < up_weight q i) ∧
    ∀ k < 2 * up_rule_size q, |up_moment_error q k| ≤ 1e-32

theorem RuleChecks.isRule (h : RuleChecks) {q : ℕ} (hq : q < up_rules) :
    IsRule (up_rule_size q) (2 * up_rule_size q) (up_node q) (up_weight q) 1e-32 :=
  ⟨Nat.mul_pos two_pos (h q hq).1, (h q hq).2.1, (h q hq).2.2⟩

end Jellium.Math

end Jellium.Math.Approximation.Quadrature

section Jellium.Math.Approximation.Extends

/-!
# Functions that extend to an ellipse

Gauss's rule converges exponentially for a function that extends to an ellipse in the complex plane,
so a very crude bound on that ellipse is enough.

`Extends` states such a bound, `IsRule.norm_sub_le` uses it, and `Ellipse.lean` has the rules that
derive one.
-/

open MeasureTheory Finset Real
open Complex (I)
open scoped Shortcuts ComplexConjugate

namespace Jellium.Math

/-- `f` extends to an entire function, which is at most `M` in the ellipse with foci `±1` and
semi-axes `cosh η` and `sinh η`. -/
def Extends (η : ℝ) (f : ℝ → ℂ) (M : ℝ) : Prop :=
  ∃ F : ℂ → ℂ, Differentiable ℂ F ∧
    (∀ x : ℝ, F x = f x) ∧ ∀ θ : ℂ, |θ.im| ≤ |η| → ‖F (Complex.cos θ)‖ ≤ M

namespace Extends

variable {η M N : ℝ} {f g : ℝ → ℂ}

/-- **Bernstein's inequality.** A polynomial of degree `n` grows by at most `exp (n η)` from the
interval to the ellipse, by the maximum principle for `wⁿ p((w + 1/w) / 2)`. -/
theorem polynomial {p : Polynomial ℝ} {n : ℕ} (hp : p.natDegree ≤ n) (hη : 0 ≤ η)
    (h : ∀ x ∈ Set.Icc (-1) 1, |p.eval x| ≤ M) :
    Extends η (fun x => (p.eval x : ℝ)) (M * exp (n * η)) := by
  have hreal (x : ℝ) : p.aeval (x : ℂ) = (p.eval x : ℝ) :=
    p.aeval_algebraMap_apply_eq_algebraMap_eval x
  let G (w : ℂ) := ∑ k ∈ range (n + 1), p.coeff k • (((w ^ 2 + 1) / 2) ^ k * w ^ (n - k))
  have hG (θ : ℂ) : G (Complex.exp (θ * I)) =
      p.aeval (Complex.cos θ) * Complex.exp (θ * I) ^ n := by
    have : (Complex.exp (θ * I) ^ 2 + 1) / 2 = Complex.cos θ * Complex.exp (θ * I) := by
      rw [Complex.cos, neg_mul, Complex.exp_neg]
      --> ⊢ (Complex.exp (θ * I) ^ 2 + 1) / 2 = (Complex.exp (θ * I) + (Complex.exp (θ * I))⁻¹) / 2 * Complex.exp (θ * I)
      field
    rw [p.aeval_eq_sum_range' (Nat.lt_succ_of_le hp), sum_mul]
    --> ⊢ G (Complex.exp (θ * I)) = ∑ i ∈ range n.succ, p.coeff i • Complex.cos θ ^ i * Complex.exp (θ * I) ^ n
    exact sum_congr rfl fun k hk => by
      --> k : ℕ;  hk : k ∈ range n.succ
      --> ⊢ p.coeff k • (((Complex.exp (θ * I) ^ 2 + 1) / 2) ^ k * Complex.exp (θ * I) ^ (n - k)) = p.coeff k • Complex.cos θ ^ k * Complex.exp (θ * I) ^ n
      rw [this, mul_pow, mul_assoc, pow_mul_pow_sub _ (mem_range_succ_iff.1 hk), smul_mul_assoc]
  refine ⟨(p.aeval ·), p.differentiable_aeval, hreal, fun θ hθ => ?_⟩
  --> θ : ℂ;  hθ : |θ.im| ≤ |η|  ⊢ ‖(fun x => (Polynomial.aeval x) p) (Complex.cos θ)‖ ≤ M * rexp (↑n * η)
  wlog h₀ : 0 ≤ θ.im generalizing θ
  --> this : ∀ (θ : ℂ), |θ.im| ≤ |η| → 0 ≤ θ.im → ‖(fun x => (Polynomial.aeval x) p) (Complex.cos θ)‖ ≤ M * rexp (↑n * η)
  --> h₀ : ¬0 ≤ θ.im
  · simpa using this (-θ) (by simpa) (by simpa using le_of_not_ge h₀)
  --> h₀ : 0 ≤ θ.im
  have := Complex.norm_le_of_forall_mem_frontier_norm_le (f := G) (U := Metric.ball 0 1) (C := M)
    (z := Complex.exp (θ * I)) Metric.isBounded_ball (Differentiable.diffContOnCl (by fun_prop))
    (fun w hw => by
      --> w : ℂ;  hw : w ∈ frontier (Metric.ball 0 1)  ⊢ ‖G w‖ ≤ M
      obtain ⟨t, rfl⟩ := (Complex.norm_eq_one_iff w).1 (by simpa [frontier_ball] using hw)
      --> t : ℝ;  hw : Complex.exp (↑t * I) ∈ frontier (Metric.ball 0 1)  ⊢ ‖G (Complex.exp (↑t * I))‖ ≤ M
      rw [hG, ← Complex.ofReal_cos, hreal]
      --> ⊢ ‖↑(Polynomial.eval (cos t) p) * Complex.exp (↑t * I) ^ n‖ ≤ M
      simpa using h _ (cos_mem_Icc t))
    (by simpa [closure_ball, Complex.norm_exp])
  --> this : ‖G (Complex.exp (θ * I))‖ ≤ M
  have hM := (norm_nonneg _).trans this
  --> hM : 0 ≤ M
  rw [hG, norm_mul, norm_pow, Complex.norm_exp, Complex.mul_I_re, ← exp_nat_mul, mul_neg, exp_neg,
    mul_inv_le_iff₀ (exp_pos _)] at this
  --> this : ‖(Polynomial.aeval (Complex.cos θ)) p‖ ≤ M * rexp (↑n * θ.im)
  exact this.trans (by grw [le_abs_self θ.im, hθ, abs_of_nonneg hη])

theorem mono : Extends η f M → M ≤ N → Extends η f N :=
  fun ⟨F, hF, hf, hM⟩ h => ⟨F, hF, hf, fun θ hθ => (hM θ hθ).trans h⟩

theorem congr (h : Extends η f M) (hfg : ∀ x, f x = g x) : Extends η g M := funext hfg ▸ h

theorem norm_le {x : ℝ} : Extends η f M → x ∈ Set.Icc (-1) 1 → ‖f x‖ ≤ M :=
  fun ⟨_, _, hf, hM⟩ hx => by
    --> ⊢ ‖f x‖ ≤ M
    simpa only [← Complex.ofReal_cos, cos_arccos hx.1 hx.2, hf] using hM (arccos x) (by simp)

end Extends

namespace IsRule

variable {n N : ℕ} {x w : ℕ → ℝ} {ε η M : ℝ} (h : IsRule n N x w ε)
include h

theorem node_mem {i : ℕ} (hi : i ∈ range n) : x i ∈ Set.Icc (-1) 1 :=
  abs_le.1 (h.node i (mem_range.1 hi)).1.le

/-- The error of a rule, for a function that extends to an ellipse. -/
theorem norm_sub_le {f : ℝ → ℂ} (hη : 0 < η) (hf : Extends η f M) :
    ‖(∫ t in -1..1, f t) - ∑ i ∈ range n, w i * f (x i)‖ ≤ M * ruleError N ε η := by
  obtain ⟨F, hF, hf, hM⟩ := hf
  --> F : ℂ → ℂ;  hF : Differentiable ℂ F;  hf : ∀ (x : ℝ), F ↑x = f x
  --> hM : ∀ (θ : ℂ), |θ.im| ≤ |η| → ‖F (Complex.cos θ)‖ ≤ M
  simpa only [hf, Complex.real_smul] using h.norm_error_le hF hη fun θ => hM _ (by simp)

end IsRule

end Jellium.Math

end Jellium.Math.Approximation.Extends

section Jellium.Math.Approximation.Zigzag

/-!
# Spreading the nodes of a rule

Gauss's nodes crowd at the ends, which is wasteful for a function that extends to a thin strip. If
we spread them with the arcsine of Kosloff and Tal-Ezer, we need a third fewer.

So we substitute `r = R arcsin (α cos θ)`, where `α` is a little less than 1.

## Main statement

* `HasExpType.comp_zigzag`: if `g` has the bandwidth `B` in `r`, then `r² g r dr / dθ` has the
  bandwidth `B R` in `θ`.
-/

open Real Metric
open scoped Shortcuts

namespace Jellium.Math

variable {α η B N M R : ℝ} {g : ℝ → ℂ}

theorem norm_cos_sq_add (z : ℂ) : ‖z.cos‖ ^ 2 + ‖z.sin‖ ^ 2 = cosh (2 * z.im) := …  -- left out, as it's much like another proof

theorem hasDerivAt_arcsin_mul {t : ℝ} (h : |α * t| < 1) :
    HasDerivAt (fun t => arcsin (α * t)) (α / √(1 - (α * t) ^ 2)) t := …  -- left out, as it's much like another proof

/-- In the strip, `α cos z` stays in the unit disc, away from the branch points of the arcsine. -/
theorem norm_bent_lt (hα : α ^ 2 * cosh (2 * η) = 1) {z : ℂ} (hz : |z.im| < η) :
    ‖α * z.sin‖ ^ 2 < 1 - ‖α * z.cos‖ ^ 2 ∧ ‖α * z.cos‖ < 1 := …  -- left out, as it's much like another proof

/-- `arcsin (α cos θ)` is a smoothed zigzag, whose slope is at most 1 in a whole strip. -/
theorem exists_zigzag (hη : 0 < η) (hα : α ^ 2 * cosh (2 * η) = 1) :
    ∃ A V : ℂ → ℂ,
      (∀ θ : ℝ, A θ = arcsin (α * cos θ) ∧ V θ = (α / √(1 - (α * cos θ) ^ 2) * sin θ : ℝ)) ∧
      ∀ z : ℂ, |z.im| < η → HasDerivAt A (-V z) z ∧ DifferentiableAt ℂ V z ∧ ‖V z‖ ≤ 1 := …  -- left out, as it's much like another proof

/-- The growth of a radial integrand `r² g r dr`, after the substitution
`r = R arcsin (α cos θ)`. -/
theorem HasExpType.comp_zigzag (hg : HasExpType (R * η) B M g) (hB : 0 ≤ B) (hR : 0 < R)
    (hη : 0 < η) (hα : α ^ 2 * cosh (2 * η) = 1) (le : ∀ θ, |R * arcsin (α * cos θ)| ≤ N) :
    HasExpType η (B * R) ((N + R * η) ^ 2 * M * R) fun θ => (R * arcsin (α * cos θ) : ℝ) ^ 2 *
      g (R * arcsin (α * cos θ)) * (R * (α / √(1 - (α * cos θ) ^ 2)) * sin θ : ℝ) := …  -- left out, as it's much like another proof

end Jellium.Math

end Jellium.Math.Approximation.Zigzag

section Jellium.Math.Approximation.Digits

/-!
# Several indices in one number

A table with two indices may be stored row by row, even if its rows have different lengths.
-/

open Finset
open scoped Shortcuts

namespace Jellium.Math

variable {a b n : ℕ} (size : ℕ → ℕ)

theorem digits_spec (h : b < n) : (a * n + b) / n = a ∧ (a * n + b) % n = b :=
  (Nat.div_mod_unique (by omega)).2 ⟨by ring, h⟩

/-- A sum over consecutive runs. -/
theorem sum_runs {M : Type*} [AddCommMonoid M] (n : ℕ) (f : ℕ → M) :
    ∑ i ∈ range (∑ j ∈ range n, size j), f i =
      ∑ a ∈ range n, ∑ b ∈ range (size a), f (∑ j ∈ range a, size j + b) := by
  induction n with
  --> ⊢ ∑ i ∈ range (∑ j ∈ range 0, size j), f i = ∑ a ∈ range 0, ∑ b ∈ range (size a), f (∑ j ∈ range a, size j + b)
  | zero => rfl
  --> ih : ∑ i ∈ range (∑ j ∈ range n, size j), f i = ∑ a ∈ range n, ∑ b ∈ range (size a), f (∑ j ∈ range a, size j + b)
  --> ⊢ ∑ i ∈ range (∑ j ∈ range (n + 1), size j), f i = ∑ a ∈ range (n + 1), …
  | succ n ih => rw [sum_range_succ, sum_range_succ, sum_range_add, ih]

end Jellium.Math

end Jellium.Math.Approximation.Digits

section Jellium.Math.Approximation.Interpolation

/-!
# Optimal interpolation in a strip

A bounded holomorphic function is determined by its values at finitely many points, up to its bound
times the Blaschke product of those points.

In the strip `|Im x| < Y`, that product is `∏ tanh (π (x - xₐ) / (4 Y))`. It is bounded by 1 and
vanishes at all the points, so no other weights could do better. The result is `Strip.interpolate`.
-/

open Filter Topology Real Metric Finset
open scoped Shortcuts ComplexConjugate

namespace Jellium.Math

variable {N : ℕ} {ζ : ℕ → ℝ} {M Y : ℝ}

/-- The weight of the point `ζ a` of the unit disc, for interpolating at its centre. -/
noncomputable def discWeight (N : ℕ) (ζ : ℕ → ℝ) (a : ℕ) : ℝ :=
  ∏ b ∈ range N, (1 - ζ b * ζ a) * if b = a then 1 else ζ b / (ζ b - ζ a)

open Polynomial (eval_one) in
/-- Partial fractions. -/
theorem inv_prod_sub_eq_sum {ι : Type} [DecidableEq ι] {s : Finset ι} {v : ι → ℂ}
    (hv : Set.InjOn v s) (hs : s.Nonempty) {z : ℂ} (hz : ∀ i ∈ s, z ≠ v i) :
    (∏ i ∈ s, (z - v i))⁻¹ = ∑ i ∈ s, Lagrange.nodalWeight s v i * (z - v i)⁻¹ := by
  have h := Lagrange.eval_interpolate_not_at_node 1 hz
  --> h : Polynomial.eval z ((Lagrange.interpolate s v) 1) = Polynomial.eval z (Lagrange.nodal s v) * ∑ i ∈ s, Lagrange.nodalWeight s v i * (z - v i)⁻¹ * 1 i
  simp only [Lagrange.interpolate_one hv hs, eval_one, Lagrange.eval_nodal, Pi.one_apply,
    mul_one] at h
  --> h : 1 = (∏ i ∈ s, (z - v i)) * ∑ x ∈ s, Lagrange.nodalWeight s v x * (z - v x)⁻¹
  exact inv_eq_of_mul_eq_one_right h.symm

/-- Interpolation in the unit disc. The error is a Cauchy integral of `g` over a Blaschke product,
whose modulus on the circle is 1. -/
theorem norm_sub_discWeight_le {g : ℂ → ℂ} (hg : ∀ z, ‖z‖ ≤ 1 → DifferentiableAt ℂ g z ∧ ‖g z‖ ≤ M)
    (h₁ : ∀ a, |ζ a| < 1) (hζ : Set.InjOn ζ (range (N + 1))) (h₀ : ζ N = 0) :
    ‖g 0 - ∑ a ∈ range N, discWeight N ζ a * g (ζ a)‖ ≤ (∏ a ∈ range N, |ζ a|) * M := by
  let F (z : ℂ) := (∏ b ∈ range N, (1 - ζ b * z)) * g z
  let w := Lagrange.nodalWeight (range (N + 1)) fun a => (ζ a : ℂ)
  have hF : DifferentiableOn ℂ F (closedBall 0 1) := .fun_mul (by fun_prop) fun z hz =>
    (hg z (mem_closedBall_zero_iff.1 hz)).1.differentiableWithinAt
  have hne (a z) (hz : z ∈ sphere (0 : ℂ) 1) : z ≠ ζ a := fun h => by simp [h, (h₁ a).ne] at hz
  -- Integrate `g / z` over the unit circle, divided by the Blaschke product, of modulus one there.
  have key := circleIntegral.norm_two_pi_i_inv_smul_integral_le_of_norm_le_const (c := 0) (C := M)
    (f := fun z => ∑ a ∈ range (N + 1), w a * ((z - ζ a)⁻¹ • F z)) zero_le_one fun z hz => by
      --> z : ℂ;  hz : z ∈ sphere 0 1  ⊢ ‖∑ a ∈ range (N + 1), w a * (z - ↑(ζ a))⁻¹ • F z‖ ≤ M
      have hn := mem_sphere_zero_iff_norm.1 hz
      --> hn : ‖z‖ = 1
      have e (b) : ‖1 - ζ b * z‖ = ‖z - ζ b‖ := by
        rw [show 1 - ζ b * z = conj (z - ζ b) * z by simp [sub_mul, Complex.conj_mul', hn],
          norm_mul, hn, Complex.norm_conj, mul_one]
      simp only [smul_eq_mul, ← mul_assoc, ← sum_mul]
      --> ⊢ ‖(∑ i ∈ range (N + 1), w i * (z - ↑(ζ i))⁻¹) * F z‖ ≤ M
      rw [← inv_prod_sub_eq_sum (v := fun a => ζ a) (Complex.ofReal_injective.comp_injOn hζ)
        (by simp) fun a _ => hne a z hz]
      --> ⊢ ‖(∏ i ∈ range (N + 1), (z - ↑(ζ i)))⁻¹ * F z‖ ≤ M
      simp only [F, prod_range_succ, norm_mul, norm_inv, norm_prod, e, h₀, Complex.ofReal_zero,
        sub_zero, hn, mul_one, ← mul_assoc]
      --> ⊢ ((∏ b ∈ range N, ‖z - ↑(ζ b)‖)⁻¹ * ∏ x ∈ range N, ‖z - ↑(ζ x)‖) * ‖g z‖ ≤ M
      exact (mul_le_of_le_one_left (norm_nonneg _) inv_mul_le_one).trans (hg z hn.le).2
  --> key : ‖(2 * ↑π * Complex.I)⁻¹ • ∮ (z : ℂ) in C(0, 1), ∑ a ∈ range (N + 1), w a * (z - ↑(ζ a))⁻¹ • F z‖ ≤ 1 * M
  rw [circleIntegral.integral_fun_sum fun a _ => ContinuousOn.circleIntegrable zero_le_one <| by
    --> a : ℕ;  x✝ : a ∈ range (N + 1)  ⊢ ContinuousOn (fun z => w a * (z - ↑(ζ a))⁻¹ • F z) (sphere 0 1)
    exact continuousOn_const.mul
      (((continuous_sub_right _).continuousOn.inv₀ fun z hz => sub_ne_zero.2 (hne a z hz)).mul
        (hF.continuousOn.mono sphere_subset_closedBall))] at key
  --> key : ‖(2 * ↑π * Complex.I)⁻¹ • ∑ i ∈ range (N + 1), ∮ (z : ℂ) in C(0, 1), w i * (z - ↑(ζ i))⁻¹ • F z‖ ≤ 1 * M
  have hC (a) := hF.circleIntegral_sub_inv_smul (w := ζ a) (by simpa using h₁ a)
  --> hC : ∀ (a : ℕ), ∮ (z : ℂ) in C(0, 1), (z - ↑(ζ a))⁻¹ • F z = (2 * ↑π * Complex.I) • F ↑(ζ a)
  simp only [circleIntegral.integral_const_mul, hC] at key
  --> key : ‖(2 * ↑π * Complex.I)⁻¹ • ∑ x ∈ range (N + 1), w x * (2 * ↑π * Complex.I) • F ↑(ζ x)‖ ≤ 1 * M
  simp only [mul_smul_comm, ← smul_sum, inv_smul_smul₀ Complex.two_pi_I_ne_zero, one_mul] at key
  -- The residue at zero gives `g 0`, and the other residues give the interpolant.
  --> key : ‖∑ x ∈ range (N + 1), w x * F ↑(ζ x)‖ ≤ M
  have hz (a) (ha : a ∈ range N) : (ζ a : ℂ) ≠ 0 :=
    Complex.ofReal_ne_zero.2 <| h₀ ▸ hζ.ne (by grind) (by simp) (by grind)
  refine (congrArg norm ?_).trans_le
    (norm_mul_le_of_le (a₁ := ∏ a ∈ range N, (-ζ a : ℂ)) (by simp) key)
  --> ⊢ … = (∏ a ∈ range N, -↑(ζ a)) * ∑ x ∈ range (N + 1), w x * F ↑(ζ x)
  rw [sum_range_succ_comm, mul_add, sub_eq_add_neg, ← sum_neg_distrib, mul_sum]
  --> ⊢ g 0 + ∑ x ∈ range N, -(↑(discWeight N ζ x) * g ↑(ζ x)) = (∏ a ∈ range N, -↑(ζ a)) * (w N * F ↑(ζ N)) + ∑ i ∈ range N, (∏ a ∈ range N, -↑(ζ a)) * (w i * F ↑(ζ i))
  refine congrArg₂ _ ?_ (sum_congr rfl fun a ha => ?_)
  --> ⊢ g 0 = (∏ a ∈ range N, -↑(ζ a)) * (w N * F ↑(ζ N))
  · simp only [w, F, Lagrange.nodalWeight, range_add_one, erase_insert notMem_range_self, h₀,
      Complex.ofReal_zero, zero_sub, mul_zero, sub_zero, prod_const_one, one_mul, prod_inv_distrib,
      mul_inv_cancel_left₀ (prod_ne_zero_iff.2 fun a ha => neg_ne_zero.2 (hz a ha))]
  --> a : ℕ;  ha : a ∈ range N
  --> ⊢ -(↑(discWeight N ζ a) * g ↑(ζ a)) = (∏ a ∈ range N, -↑(ζ a)) * (w a * F ↑(ζ a))
  · have e : ∏ b ∈ range N, (if b = a then 1 else ζ b / (ζ b - ζ a)) =
        ∏ b ∈ (range N).erase a, -ζ b * (ζ a - ζ b)⁻¹ := by
      rw [← mul_prod_erase _ _ ha, ite_eq_left rfl, one_mul]
      --> ⊢ (∏ x ∈ (range N).erase a, if x = a then 1 else ζ x / (ζ x - ζ a)) = …
      exact prod_congr rfl fun b hb => by
        --> b : ℕ;  hb : b ∈ (range N).erase a  ⊢ (if b = a then 1 else ζ b / (ζ b - ζ a)) = -ζ b * (ζ a - ζ b)⁻¹
        rw [ite_eq_right (ne_of_mem_erase hb), ← neg_div_neg_eq, neg_sub, div_eq_mul_inv]
    simp only [w, F, Lagrange.nodalWeight, discWeight, prod_mul_distrib, e]
    --> ⊢ -(↑((∏ x ∈ range N, (1 - ζ x * ζ a)) * ((∏ x ∈ (range N).erase a, -ζ x) * ∏ x ∈ (range N).erase a, (ζ a - ζ x)⁻¹)) * g ↑(ζ a)) = (∏ a ∈ range N, -↑(ζ a)) * ((∏ j ∈ (range (N + 1)).erase a, (↑(ζ a) - ↑(ζ j))⁻¹) * ((∏ b ∈ range N, (1 - ↑(ζ b) * ↑(ζ a))) * g ↑(ζ a)))
    rw [range_add_one, erase_insert_of_ne (mem_range.1 ha).ne', prod_insert (by simp),
      ← mul_prod_erase _ (fun a => (-ζ a : ℂ)) ha, h₀]
    --> ⊢ … = (-↑(ζ a) * ∏ x ∈ (range N).erase a, -↑(ζ x)) * (((↑(ζ a) - ↑0)⁻¹ * ∏ x ∈ (range N).erase a, (↑(ζ a) - ↑(ζ x))⁻¹) * …)
    push_cast [sub_zero]
    --> ⊢ -((∏ x ∈ range N, (1 - ↑(ζ x) * ↑(ζ a))) * ((∏ x ∈ (range N).erase a, -↑(ζ x)) * …) * g ↑(ζ a)) = (-↑(ζ a) * ∏ x ∈ (range N).erase a, -↑(ζ x)) * (((↑(ζ a))⁻¹ * ∏ x ∈ (range N).erase a, (↑(ζ a) - ↑(ζ x))⁻¹) * ((∏ x ∈ range N, (1 - ↑(ζ x) * ↑(ζ a))) * g ↑(ζ a)))
    linear_combination (∏ b ∈ range N, (1 - ζ b * ζ a : ℂ)) *
      (∏ b ∈ (range N).erase a, (-ζ b : ℂ)) * (∏ b ∈ (range N).erase a, (ζ a - ζ b : ℂ)⁻¹) *
      g (ζ a) * mul_inv_cancel₀ (hz a ha)

/-- The conformal map `tanh (π x / (4 Y))`, from the strip `|Im x| < Y` to the unit disc. -/
noncomputable def toDisc (Y x : ℝ) : ℝ := (exp (π / (2 * Y) * x) - 1) / (exp (π / (2 * Y) * x) + 1)

/-- **Interpolation** at `x N`, from the other points `x a`. -/
theorem Strip.interpolate {f : ℝ → ℂ} (h : Strip Y (fun _ => M) f)
    {x : ℕ → ℝ} (hx : Set.InjOn x (range (N + 1))) :
    ‖f (x N) - ∑ a ∈ range N, discWeight N (fun b => toDisc Y (x b - x N)) a * f (x a)‖ ≤
      (∏ a ∈ range N, |toDisc Y (x a - x N)|) * M := by
  obtain ⟨hY, g, e, d⟩ := h
  -- Map the disc conformally onto the strip, with its centre at the point that we want.
  --> hY : 0 < Y;  g : ℂ → ℂ;  e : ∀ (x : ℝ), g ↑x = f x
  --> d : ∀ (z : ℂ), |z.im| < Y → DifferentiableAt ℂ g z ∧ ‖g z‖ ≤ M
  let φ (z : ℂ) : ℂ := x N + (2 * Y / π : ℝ) * .log ((1 + z) / (1 - z))
  have hφ (a) : φ (toDisc Y (x a - x N)) = x a := by
    have (E : ℝ) (hE : 0 < E) : (1 + (E - 1) / (E + 1)) / (1 - (E - 1) / (E + 1)) = E := by
      field_simp; /-> ⊢ E + 1 + (E - 1) = E * (E + 1 - (E - 1)) -/ ring
    simp only [φ]
    --> ⊢ ↑(x N) + ↑(2 * Y / π) * Complex.log ((1 + ↑(toDisc Y (x a - x N))) / (1 - ↑(toDisc Y (x a - x N)))) = ↑(x a)
    rw [← Complex.ofReal_one, ← Complex.ofReal_add, ← Complex.ofReal_sub, ← Complex.ofReal_div,
      toDisc, this _ (exp_pos _), ← Complex.ofReal_log (exp_pos _).le, log_exp]
    --> ⊢ ↑(x N) + ↑(2 * Y / π) * ↑(π / (2 * Y) * (x a - x N)) = ↑(x a)
    norm_cast; field_simp; /-> ⊢ x N + (x a - x N) = x a -/ ring
  have h₁ (t) : |toDisc Y t| < 1 := by
    have := exp_pos (π / (2 * Y) * t)
    --> this : 0 < rexp (π / (2 * Y) * t)
    rw [toDisc, abs_lt, lt_div_iff₀ (by positivity), div_lt_one (by positivity)]
    --> ⊢ -1 * (rexp (π / (2 * Y) * t) + 1) < rexp (π / (2 * Y) * t) - 1 ∧ rexp (π / (2 * Y) * t) - 1 < rexp (π / (2 * Y) * t) + 1
    constructor <;> linarith
  have hG (z : ℂ) (hz : ‖z‖ < 1) : DifferentiableAt ℂ (g ∘ φ) z ∧ ‖g (φ z)‖ ≤ M := by
    have n : 1 - z ≠ 0 := sub_ne_zero.2 fun h => by simp [← h] at hz
    have p : 0 < ((1 + z) / (1 - z)).re := by
      rw [Complex.div_re, ← add_div]
      --> ⊢ 0 < ((1 + z).re * (1 - z).re + (1 + z).im * (1 - z).im) / Complex.normSq (1 - z)
      refine div_pos ?_ (Complex.normSq_pos.2 n)
      --> ⊢ 0 < (1 + z).re * (1 - z).re + (1 + z).im * (1 - z).im
      rw [← sq_lt_one_iff₀ (norm_nonneg z), Complex.sq_norm, Complex.normSq_apply] at hz
      --> hz : z.re * z.re + z.im * z.im < 1
      simp; /-> ⊢ z.im * z.im < (1 + z.re) * (1 - z.re) -/ linarith
    refine (d _ ?_).imp_left (·.comp z (((DifferentiableAt.clog (f := fun z => (1 + z) / (1 - z))
      (by fun_prop (disch := assumption)) (.inl p)).const_mul _).const_add _))
    --> ⊢ |(φ z).im| < Y
    rw [Complex.add_im, Complex.ofReal_im, zero_add, Complex.im_ofReal_mul, Complex.log_im, abs_mul,
      abs_of_pos (by positivity)]
    --> ⊢ 2 * Y / π * |((1 + z) / (1 - z)).arg| < Y
    exact (mul_lt_mul_of_pos_left (Complex.abs_arg_lt_pi_div_two_iff.2 (.inl p))
      (by positivity)).trans_eq (by field_simp)
  -- We know nothing on the boundary, so we use a disc of radius `R`, and let `R` rise to one.
  have hl (a) : Tendsto (fun R : ℝ => g (φ (R * toDisc Y (x a - x N)))) (𝓝[<] 1) (𝓝 (f (x a))) := by
    rw [← e, ← hφ]
    --> ⊢ Tendsto (fun R => g (φ (↑R * ↑(toDisc Y (x a - x N))))) (𝓝[<] 1) (𝓝 (g (φ ↑(toDisc Y (x a - x N)))))
    exact (hG _ (by simpa using h₁ _)).1.continuousAt.tendsto.comp
      (.mono_left (Continuous.tendsto' (by fun_prop) _ _ (by simp)) nhdsWithin_le_nhds)
  refine le_of_tendsto ((hl N).sub (tendsto_finsetSum _ fun a _ => (hl a).const_mul _)).norm ?_
  --> ⊢ ∀ᶠ (c : ℝ) in 𝓝[<] 1, ‖g (φ (↑c * ↑(toDisc Y (x N - x N)))) - ∑ c_1 ∈ range N, ↑(discWeight N (fun b => toDisc Y (x b - x N)) c_1) * g (φ (↑c * ↑(toDisc Y (x c_1 - x N))))‖ ≤ …
  filter_upwards [Ioo_mem_nhdsLT one_pos] with R hR
  --> R : ℝ;  hR : R ∈ Set.Ioo 0 1
  --> ⊢ ‖g (φ (↑R * ↑(toDisc Y (x N - x N)))) - ∑ c ∈ range N, ↑(discWeight N (fun b => toDisc Y (x b - x N)) c) * g (φ (↑R * ↑(toDisc Y (x c - x N))))‖ ≤ …
  have h₀ : toDisc Y (x N - x N) = 0 := by simp [toDisc]
  rw [h₀]
  --> ⊢ ‖g (φ (↑R * ↑0)) - …‖ ≤ …
  refine norm_sub_discWeight_le (g := fun z => g (φ (R * z))) (fun z hz => ?_) (fun _ => h₁ _)
    (fun a ha b hb h =>
      hx ha hb (Complex.ofReal_injective (by rw [← hφ, ← hφ]; exact congr(φ ($h : ℝ))))) h₀
  --> z : ℂ;  hz : ‖z‖ ≤ 1  ⊢ DifferentiableAt ℂ (fun z => g (φ (↑R * z))) z ∧ ‖g (φ (↑R * z))‖ ≤ M
  exact (hG (R * z) ((norm_mul_le_of_le (Complex.norm_of_nonneg hR.1.le).le hz).trans_lt
    (by simpa using hR.2))).imp_left
    fun h => h.comp z (differentiableAt_id.const_mul _)

-- Left out here: 31 repetitive declarations (zonal, zonalSum, IsHigh, …, normLe_sum).
end Jellium.Math
end Jellium.Math.Approximation.Interpolation
section Jellium.Math.Approximation.Hardy
open MeasureTheory Real Finset
open Complex (I)
open scoped Shortcuts ComplexConjugate
namespace Jellium.Math

/-- The uniform distribution of an angle. -/
noncomputable def turnMeasure : Measure ℝ :=
  (2 * π)⁻¹.toNNReal • volume.restrict (Set.Icc (-π) π)

/-- `f` extends to a strip, where its mean square over each period is at most `Q`. -/
def Hardy (η Q : ℝ) (f : ℝ → ℂ) : Prop :=
  ∃ β : ℂ → ℝ, Continuous β ∧ Strip η β f ∧
    ∀ z : ℂ, |z.im| < η → ∫ θ, β (θ + z) ^ 2 ∂turnMeasure ≤ Q

variable {E X ι : Type} [NormedAddCommGroup E] [MeasurableSpace X] {μ : Measure X} {s : Finset ι}
  {f g : ℝ → ℂ} {η Q Q' A B : ℝ}

theorem integrable_turn {F : ℝ → E} (h : Continuous F := by fun_prop) : Integrable F turnMeasure :=
  h.integrableOn_Icc.smul_measure_nnreal

theorem integral_turnMeasure [NormedSpace ℝ E] (F : ℝ → E) :
    ∫ φ, F φ ∂turnMeasure = (2 * π)⁻¹ • ∫ φ in -π..π, F φ := by
  rw [turnMeasure, integral_smul_nnreal_measure, integral_Icc_eq_integral_Ioc, NNReal.smul_def,
    intervalIntegral.integral_of_le (neg_le_self pi_pos.le), coe_toNNReal _ (by positivity)]

instance : IsProbabilityMeasure turnMeasure := isProbabilityMeasure_iff_real.2 <| by
  --> ⊢ turnMeasure.real Set.univ = 1
  simpa [← two_mul, -mul_inv_rev] using integral_turnMeasure fun _ => (1 : ℝ)

theorem integral_turn_add (h : f.Periodic (2 * π)) (α : ℝ) :
    ∫ φ, f (φ + α) ∂turnMeasure = ∫ φ, f φ ∂turnMeasure := by
  rw [integral_turnMeasure, integral_turnMeasure, intervalIntegral.integral_comp_add_right]
  --> ⊢ (2 * π)⁻¹ • ∫ (x : ℝ) in -π + α..π + α, f x = (2 * π)⁻¹ • ∫ (φ : ℝ) in -π..π, f φ
  convert congrArg ((2 * π)⁻¹ • ·) (h.intervalIntegral_add_eq (-π + α) (-π)) using 3 <;> ring

/-- A wave has the mean zero. -/
theorem integral_turn_eq_zero {G : ℂ → ℂ} (h : G.Antiperiodic π) {n : ℤ} (hn : n ≠ 0) (w : ℂ) :
    ∫ θ, G (w + n * θ) ∂turnMeasure = 0 := by
  rw [← self_eq_neg, ← integral_neg, ← integral_turn_add (fun θ => ?_) (π / n)]
  --> ⊢ ∫ (φ : ℝ), G (w + ↑n * ↑(φ + π / ↑n)) ∂turnMeasure = ∫ (a : ℝ), -G (w + ↑n * ↑a) ∂turnMeasure
  · simp [mul_add, mul_div_cancel₀, hn, ← add_assoc, h _]
  --> θ : ℝ  ⊢ G (w + ↑n * ↑(θ + 2 * π)) = G (w + ↑n * ↑θ)
  · simpa [mul_add, add_assoc] using h.periodic_two_mul.int_mul n (w + n * θ)

/-- Pythagoras's theorem. -/
theorem NormLe.sum_of_orthogonal {e : ι → X → ℂ} {c : ι → ℂ} {a p : ι → ℝ}
    (he : ∀ i, NormLe μ (e i) (a i)) (hc : ∀ i ∈ s, ‖c i‖ ≤ p i)
    (ortho : ∀ i j, i ≠ j → ∫ x, e i x * conj (e j x) ∂μ = 0) :
    NormLe μ (fun x => ∑ i ∈ s, c i * e i x) √(∑ i ∈ s, (p i * a i) ^ 2) := by
  have h (i hi) := (he i).const_mul (hc i hi)
  --> h : ∀ i ∈ s, NormLe μ (fun x => c i * e i x) (p i * a i)
  refine ⟨(sum h).1, sqrt_le_sqrt (le_of_eq_of_le ?_ (sum_le_sum fun i hi => (h i hi).integral_le))⟩
  --> ⊢ ∫ (x : X), ‖∑ i ∈ s, c i * e i x‖ ^ 2 ∂μ = ∑ i ∈ s, ∫ (x : X), ‖c i * e i x‖ ^ 2 ∂μ
  simp only [← Complex.ofReal_inj, Complex.ofReal_sum, ← integral_complex_ofReal,
    Complex.ofReal_pow, ← Complex.mul_conj', sum_mul]
  --> ⊢ ∫ (x : X), ∑ i ∈ s, c i * e i x * (starRingEnd ℂ) (∑ i ∈ s, c i * e i x) ∂μ = ∑ x ∈ s, ∫ (x_1 : X), c x * e x x_1 * (starRingEnd ℂ) (c x * e x x_1) ∂μ
  rw [integral_finsetSum _ fun i hi => (h i hi).integrable_mul (sum h).conjugate]
  --> ⊢ ∑ i ∈ s, ∫ (a : X), c i * e i a * (starRingEnd ℂ) (∑ i ∈ s, c i * e i a) ∂μ = …
  refine sum_congr rfl fun i hi => ?_
  --> i : ι;  hi : i ∈ s  ⊢ … = ∫ (x : X), c i * e i x * (starRingEnd ℂ) (c i * e i x) ∂μ
  simp only [map_sum, mul_sum]
  --> ⊢ ∫ (a : X), ∑ i_1 ∈ s, c i * e i a * (starRingEnd ℂ) (c i_1 * e i_1 a) ∂μ = …
  rw [integral_finsetSum _ fun j hj => (h i hi).integrable_mul (h j hj).conjugate]
  --> ⊢ ∑ i_1 ∈ s, ∫ (a : X), … ∂μ = …
  exact sum_eq_single_of_mem i hi fun j _ ne => by
    --> j : ι;  x✝ : j ∈ s;  ne : j ≠ i  ⊢ ∫ (a : X), c i * e i a * (starRingEnd ℂ) (c j * e j a) ∂μ = 0
    simp only [map_mul, mul_mul_mul_comm _ (e i _), integral_const_mul, ortho i j ne.symm, mul_zero]

theorem NormLe.const [IsProbabilityMeasure μ] (hB : 0 ≤ B) : NormLe μ (fun _ => B) B :=
  .of_bound aestronglyMeasurable_const (.of_forall fun _ => (Complex.norm_of_nonneg hB).le)

/-- The inequality of Cauchy and Schwarz, for a family of functions in a strip. -/
theorem Strip.integral_mul [IsProbabilityMeasure μ] {w : X → ℂ} {F : X → ℝ → ℂ} {β : X → ℂ → ℝ}
    (hw : NormLe μ w A) (h : ∀ x, Strip η (β x) (F x)) (hm : ∀ t, Measurable fun x => w x * F x t)
    (hβ : ∀ z : ℂ, |z.im| < η → NormLe μ (β · z) B) :
    Strip η (fun _ => A * B) fun t => ∫ x, w x * F x t ∂μ :=
  .integral (h (nonempty_of_isProbabilityMeasure μ).some).1 (fun x => (h x).const_mul le_rfl) hm
    fun z hz => ⟨_, (hw.integrable_mul (hβ z hz)).norm,
      .of_forall fun x => by grw [norm_mul, ← Complex.re_le_norm (β x z)]; /-> ⊢ ‖w x‖ * β x z ≤ ‖w x‖ * (↑(β x z)).re -/ rfl,
      hw.integral_norm_mul_le (hβ z hz)⟩

/-- A bound in the strip also bounds the mean square. -/
theorem Strip.hardy (h : Strip η (fun _ => B) f) : Hardy η (B ^ 2) f :=
  ⟨_, continuous_const, h, by simp⟩

/-- Cosines stay orthogonal along every line of the strip. -/
theorem hardy_sum_cos {c : ℕ → ℂ} {p : ℕ → ℝ} (s : Finset ℕ) (hη : 0 < η)
    (hc : ∀ n ∈ s, ‖c n‖ ≤ p n) (ψ : ℝ) :
    Hardy η (∑ n ∈ s, (p n * cosh (η * n)) ^ 2) fun θ => ∑ n ∈ s, c n * cos (n * θ + ψ) := by
  refine ⟨_, by fun_prop, .of_entire (g := fun z => ∑ n ∈ s, c n * .cos (n * z + ψ)) hη
    (by fun_prop) (by simp) fun _ _ => le_rfl, fun z hz =>
      (NormLe.sum_of_orthogonal (fun n => .of_bound (by fun_prop) (.of_forall fun θ => ?_)) hc
        fun n m ne => ?_).integral_le.trans (sq_sqrt (by positivity)).le⟩
  --> z : ℂ;  hz : |z.im| < η;  n : ℕ;  θ : ℝ  ⊢ ‖Complex.cos (↑n * (↑θ + z) + ↑ψ)‖ ≤ cosh (η * ↑n)
  · trans cosh (z.im * n)
    --> ⊢ ‖Complex.cos (↑n * (↑θ + z) + ↑ψ)‖ ≤ cosh (z.im * ↑n)
    · grw [Complex.cos, norm_div, norm_add_le]
      --> ⊢ (‖Complex.exp ((↑n * (↑θ + z) + ↑ψ) * I)‖ + ‖Complex.exp (-(↑n * (↑θ + z) + ↑ψ) * I)‖) / ‖2‖ ≤ cosh (z.im * ↑n)
      simp [Complex.norm_exp, cosh_eq, add_comm, mul_comm]
    --> ⊢ cosh (z.im * ↑n) ≤ cosh (η * ↑n)
    · rw [cosh_le_cosh, abs_mul, abs_mul, abs_of_pos hη]; /-> ⊢ |z.im| * |↑n| ≤ η * |↑n| -/ gcongr
  --> z : ℂ;  hz : |z.im| < η;  n m : ℕ;  ne : n ≠ m
  --> ⊢ ∫ (x : ℝ), Complex.cos (↑n * (↑x + z) + ↑ψ) * (starRingEnd ℂ) (Complex.cos (↑m * (↑x + z) + ↑ψ)) ∂turnMeasure = 0
  have zero (σ : ℤ) (hσ : n + σ * m ≠ 0) :=
    integral_turn_eq_zero Complex.cos_antiperiodic hσ (n * z + ψ + σ * (m * conj z + ψ))
  --> zero : ∀ (σ : ℤ), ↑n + σ * ↑m ≠ 0 → ∫ (θ : ℝ), Complex.cos (↑n * z + ↑ψ + ↑σ * (↑m * (starRingEnd ℂ) z + ↑ψ) + ↑(↑n + σ * ↑m) * ↑θ) ∂turnMeasure = 0
  have sum := congrArg₂ (fun x y => (x + y) / 2) (zero 1 (by omega)) (zero (-1) (by omega))
  --> sum : (∫ (θ : ℝ), Complex.cos (↑n * z + ↑ψ + ↑1 * (↑m * (starRingEnd ℂ) z + ↑ψ) + ↑(↑n + 1 * ↑m) * ↑θ) ∂turnMeasure + ∫ (θ : ℝ), Complex.cos (↑n * z + ↑ψ + ↑(-1) * (↑m * (starRingEnd ℂ) z + ↑ψ) + ↑(↑n + -1 * ↑m) * ↑θ) ∂turnMeasure) / 2 = (0 + 0) / 2
  rw [← integral_add integrable_turn integrable_turn, ← integral_div, add_zero, zero_div] at sum
  --> sum : ∫ (a : ℝ), (Complex.cos (… + ↑(↑n + 1 * ↑m) * ↑a) + Complex.cos (… + ↑(↑n + -1 * ↑m) * ↑a)) / 2 ∂turnMeasure = 0
  refine (integral_congr_ae (.of_forall fun θ => ?_)).trans sum
  --> θ : ℝ
  --> ⊢ Complex.cos (↑n * (↑θ + z) + ↑ψ) * (starRingEnd ℂ) (Complex.cos (↑m * (↑θ + z) + ↑ψ)) = (Complex.cos (↑n * z + ↑ψ + ↑1 * (↑m * (starRingEnd ℂ) z + ↑ψ) + ↑(↑n + 1 * ↑m) * ↑θ) + Complex.cos (↑n * z + ↑ψ + ↑(-1) * (↑m * (starRingEnd ℂ) z + ↑ψ) + ↑(↑n + -1 * ↑m) * ↑θ)) / 2
  simp only [Complex.cos_add_cos, ← Complex.cos_conj, map_add, map_mul, Complex.conj_ofReal,
    map_natCast]
  --> ⊢ Complex.cos (↑n * (↑θ + z) + ↑ψ) * Complex.cos (↑m * (↑θ + (starRingEnd ℂ) z) + ↑ψ) = 2 * Complex.cos ((… + ↑(↑n + 1 * ↑m) * ↑θ + …) / 2) * Complex.cos ((↑n * z + ↑ψ + ↑1 * (↑m * (starRingEnd ℂ) z + ↑ψ) + ↑(↑n + 1 * ↑m) * ↑θ - (↑n * z + ↑ψ + ↑(-1) * (↑m * (starRingEnd ℂ) z + ↑ψ) + ↑(↑n + -1 * ↑m) * ↑θ)) / 2) / 2
  push_cast; /-> ⊢ … = 2 * Complex.cos ((↑n * z + ↑ψ + 1 * (↑m * (starRingEnd ℂ) z + ↑ψ) + (↑n + 1 * ↑m) * ↑θ + (↑n * z + ↑ψ + -1 * (↑m * (starRingEnd ℂ) z + ↑ψ) + (↑n + -1 * ↑m) * ↑θ)) / 2) * Complex.cos ((↑n * z + ↑ψ + 1 * (↑m * (starRingEnd ℂ) z + ↑ψ) + (↑n + 1 * ↑m) * ↑θ - (↑n * z + ↑ψ + -1 * (↑m * (starRingEnd ℂ) z + ↑ψ) + (↑n + -1 * ↑m) * ↑θ)) / 2) / 2 -/ ring_nf

namespace Hardy

/-- The mean of an orthogonal series times a bounded function. -/
theorem integral_orthogonal [DecidableEq ι] [TopologicalSpace X] [OpensMeasurableSpace X]
    [IsProbabilityMeasure μ] {e : ι → X → ℝ} {n Q : ι → ℝ} {P : ι → ℝ → ℂ} {F : X → ℝ → ℂ}
    (hn : ∀ i, 0 < n i) (ortho : ∀ i j, ∫ x, e i x * e j x ∂μ = if i = j then (n i)⁻¹ else 0)
    (hP : ∀ i ∈ s, Hardy η (Q i) (P i)) (hF : ∀ x, Strip η (fun _ => B) (F x))
    (he : ∀ i, Continuous (e i)) (hc : ∀ θ, Continuous (F · θ)) :
    Hardy η ((∑ i ∈ s, Q i / n i) * B ^ 2) fun θ => ∫ x, (∑ i ∈ s, P i θ * e i x) * F x θ ∂μ := by
  have h₀ := hF (nonempty_of_isProbabilityMeasure μ).some
  --> h₀ : Strip η (fun x => B) (F ⋯.some)
  have const := NormLe.const (μ := μ) ((norm_nonneg _).trans (h₀.norm_le 0))
  --> const : NormLe μ (fun x => ↑B) B
  have each (i) : NormLe μ (e i ·) √(n i)⁻¹ :=
    have eq := (ortho i i).trans (ite_eq_left rfl)
    .of_sq_le (Continuous.aestronglyMeasurable (by fun_prop))
      (.of_integral_ne_zero (eq.trans_ne (inv_pos.2 (hn i)).ne')) (by simp [sq]) eq.le
  -- We continue each coefficient, and bound the mean by Cauchy–Schwarz and Pythagoras.
  choose! β cont strip le using hP
  --> β : ι → ℂ → ℝ;  cont : ∀ i ∈ s, Continuous (β i);  strip : ∀ i ∈ s, Strip η (β i) (P i)
  --> le : ∀ i ∈ s, ∀ (z : ℂ), |z.im| < η → ∫ (θ : ℝ), β i (↑θ + z) ^ 2 ∂turnMeasure ≤ Q i
  choose! G eq hG using fun i hi => (strip i hi).2
  --> G : ι → ℂ → ℂ;  eq : ∀ i ∈ s, ∀ (x : ℝ), G i ↑x = P i x
  --> hG : ∀ i ∈ s, ∀ (z : ℂ), |z.im| < η → DifferentiableAt ℂ (G i) z ∧ ‖G i z‖ ≤ β i z
  have root : Continuous fun z => √(∑ i ∈ s, (β i z * √(n i)⁻¹) ^ 2) * B :=
    (continuous_finsetSum _ fun i hi => ((cont i hi).mul_const _).pow 2).sqrt.mul_const _
  -- At each point of the strip, use Cauchy–Schwarz in `x`, and Pythagoras's theorem for the series.
  refine ⟨_, root, .integral (β := fun x z => ‖∑ i ∈ s, G i z * e i x‖ * B) h₀.1
      (fun x => .mul
        ⟨h₀.1, fun z => ∑ i ∈ s, G i z * e i x, fun θ => sum_congr rfl fun i hi => by rw [eq i hi],
          fun z hz => ⟨.fun_sum fun i hi => (hG i hi z hz).1.mul_const _, le_rfl⟩⟩ (hF x))
      (fun θ => (Continuous.fun_mul (by fun_prop) (hc θ)).measurable) (fun z hz => ?_) root,
    fun z hz => ?_⟩
  --> z : ℂ;  hz : |z.im| < η
  --> ⊢ ∃ E, Integrable E μ ∧ (∀ᵐ (x : X) ∂μ, ‖∑ i ∈ s, G i z * ↑(e i x)‖ * B ≤ E x) ∧ ∫ (x : X), E x ∂μ ≤ √(∑ i ∈ s, (β i z * √(n i)⁻¹) ^ 2) * B
  · have key := NormLe.sum_of_orthogonal each (fun i hi => (hG i hi z hz).2) fun i j ne => by
      --> i j : ι;  ne : i ≠ j  ⊢ ∫ (x : X), ↑(e i x) * (starRingEnd ℂ) ↑(e j x) ∂μ = 0
      simp only [Complex.conj_ofReal, ← Complex.ofReal_mul, integral_complex_ofReal, ortho,
        ite_eq_right ne, Complex.ofReal_zero]
    --> key : NormLe μ (fun x => ∑ i ∈ s, G i z * ↑(e i x)) √(∑ i ∈ s, (β i z * √(n i)⁻¹) ^ 2)
    exact ⟨_, (key.integrable_mul const).norm,
      .of_forall fun _ => by rw [norm_mul, Complex.norm_of_nonneg const.nonneg],
      key.integral_norm_mul_le const⟩
  --> z : ℂ;  hz : |z.im| < η
  --> ⊢ ∫ (θ : ℝ), (√(∑ i ∈ s, (β i (↑θ + z) * √(n i)⁻¹) ^ 2) * B) ^ 2 ∂turnMeasure ≤ (∑ i ∈ s, Q i / n i) * B ^ 2
  simp only [mul_pow _ B, sq_sqrt (sum_nonneg fun _ _ => sq_nonneg _), integral_mul_const]
  --> ⊢ (∫ (a : ℝ), ∑ i ∈ s, (β i (↑a + z) * √(n i)⁻¹) ^ 2 ∂turnMeasure) * B ^ 2 ≤ (∑ i ∈ s, Q i / n i) * B ^ 2
  rw [integral_finsetSum _ fun i hi => have := cont i hi; integrable_turn]
  --> ⊢ (∑ i ∈ s, ∫ (a : ℝ), (β i (↑a + z) * √(n i)⁻¹) ^ 2 ∂turnMeasure) * B ^ 2 ≤ (∑ i ∈ s, Q i / n i) * B ^ 2
  gcongr with i hi
  --> i : ι;  hi : i ∈ s  ⊢ ∫ (a : ℝ), (β i (↑a + z) * √(n i)⁻¹) ^ 2 ∂turnMeasure ≤ Q i / n i
  simp only [mul_pow, integral_mul_const, sq_sqrt (inv_pos.2 (hn i)).le]
  --> ⊢ (∫ (a : ℝ), β i (↑a + z) ^ 2 ∂turnMeasure) * (n i)⁻¹ ≤ Q i / n i
  exact div_le_div_of_nonneg_right (le i hi z hz) (hn i).le

variable (h : Hardy η Q f)
include h

theorem pos : 0 < η := h.choose_spec.2.1.1

theorem continuous : Continuous f := h.choose_spec.2.1.continuous

theorem mono (hQ : Q ≤ Q') (e : ∀ θ, f θ = g θ) : Hardy η Q' g :=
  h.imp fun _ ⟨cont, strip, le⟩ => ⟨cont, strip.congr e, fun z hz => (le z hz).trans hQ⟩

theorem mul (hg : Strip η (fun _ => B) g) : Hardy η (Q * B ^ 2) fun θ => f θ * g θ :=
  have ⟨_, cont, strip, le⟩ := h
  ⟨_, cont.mul_const B, strip.mul hg,
    fun z hz => by simp only [mul_pow, integral_mul_const]; /-> ⊢ (∫ (a : ℝ), w✝ (↑a + z) ^ 2 ∂turnMeasure) * B ^ 2 ≤ Q * B ^ 2 -/ grw [le z hz]⟩

/-- **Bessel's inequality** at the edge of the strip. We correlate `f` with a sum of waves, and
continue the result in the shift. -/
theorem sqrt_sum_sq_le (hp : f.Periodic (2 * π)) (s : Finset ℕ) :
    √(∑ k ∈ s, ‖(∫ θ, .exp (-k * θ * I) * f θ ∂turnMeasure) * exp (η * k)‖ ^ 2) ≤ √Q := by
  obtain ⟨β, cont, strip, le⟩ := h
  --> β : ℂ → ℝ;  cont : Continuous β;  strip : Strip η β f
  --> le : ∀ (z : ℂ), |z.im| < η → ∫ (θ : ℝ), β (↑θ + z) ^ 2 ∂turnMeasure ≤ Q
  have hf := strip.continuous
  --> hf : Continuous f
  obtain ⟨c, hc⟩ : ∃ c : ℕ → ℂ, ∀ k : ℕ, ∫ θ, .exp (-k * θ * I) * f θ ∂turnMeasure = c k :=
    ⟨_, fun _ => rfl⟩
  -- A translation multiplies each Fourier coefficient by a phase.
  have shift (k : ℕ) (t : ℝ) :
      ∫ θ, .exp (-k * θ * I) * f (θ + t) ∂turnMeasure = c k * .exp (t * I * k) := by
    rw [← hc, ← integral_turn_add (f := fun θ => .exp (-k * θ * I) * f θ) (fun θ => ?_) t]
    --> ⊢ … = (∫ (φ : ℝ), Complex.exp (-↑k * ↑(φ + t) * I) * f (φ + t) ∂turnMeasure) * Complex.exp (↑t * I * ↑k)
    · simp only [← integral_mul_const, mul_right_comm _ (f _), ← Complex.exp_add]
      --> ⊢ … = ∫ (a : ℝ), Complex.exp (-↑k * ↑(a + t) * I + ↑t * I * ↑k) * f (a + t) ∂turnMeasure
      congr! 4; push_cast; /-> ⊢ -↑k * ↑x✝ * I = -↑k * (↑x✝ + ↑t) * I + ↑t * I * ↑k -/ ring
    --> θ : ℝ
    --> ⊢ (fun θ => Complex.exp (-↑k * ↑θ * I) * f θ) (θ + 2 * π) = (fun θ => Complex.exp (-↑k * ↑θ * I) * f θ) θ
    · exact congrArg₂ _
        (by simpa [mul_add] using Complex.exp_mul_I_periodic.neg_nat_mul k (-k * θ)) (hp θ)
  simp only [hc]
  --> ⊢ √(∑ x ∈ s, ‖c x * ↑(rexp (η * ↑x))‖ ^ 2) ≤ √Q
  have waves := NormLe.sum_of_orthogonal (μ := turnMeasure) (s := s) (a := fun _ => 1)
    (e := fun k θ => .exp (-k * θ * I))
    (fun _ => .of_bound (by fun_prop) (by simp [Complex.norm_exp]))
    (fun k _ => (Complex.norm_conj (c k * exp (η * k))).le) fun k l ne => by
      --> k l : ℕ;  ne : k ≠ l
      --> ⊢ ∫ (x : ℝ), Complex.exp (-↑k * ↑x * I) * (starRingEnd ℂ) (Complex.exp (-↑l * ↑x * I)) ∂turnMeasure = 0
      simpa [← Complex.exp_conj, ← Complex.exp_add, add_mul] using
        integral_turn_eq_zero Complex.exp_mul_I_antiperiodic (n := -k + l) (by omega) 0
  --> waves : NormLe turnMeasure (fun x => ∑ i ∈ s, (starRingEnd ℂ) (c i * ↑(rexp (η * ↑i))) * Complex.exp (-↑i * ↑x * I)) √(∑ i ∈ s, (‖c i * ↑(rexp (η * ↑i))‖ * 1) ^ 2)
  simp only [mul_one] at waves
  -- Pair the translates of `f` with a finite sum of waves, and continue to the edge of the strip.
  --> waves : NormLe turnMeasure … √(∑ x ∈ s, ‖c x * ↑(rexp (η * ↑x))‖ ^ 2)
  have key := Strip.norm_entire_le (z := η / I)
    (G := fun z => ∑ k ∈ s, conj (c k * exp (η * k)) * (c k * .exp (z * I * k)))
    ((Strip.integral_mul waves strip.comp_add (by fun_prop) fun z hz =>
      .of_sq_le (by fun_prop) integrable_turn (by simp) (le z hz)).congr fun t => by
        --> t : ℝ
        --> ⊢ ∫ (x : ℝ), (∑ i ∈ s, (starRingEnd ℂ) (c i * ↑(rexp (η * ↑i))) * Complex.exp (-↑i * ↑x * I)) * f (x + t) ∂turnMeasure = ∑ k ∈ s, (starRingEnd ℂ) (c k * ↑(rexp (η * ↑k))) * (c k * Complex.exp (↑t * I * ↑k))
        simp only [← shift, sum_mul, ← integral_const_mul, mul_assoc (conj _)]
        --> ⊢ ∫ (x : ℝ), ∑ x_1 ∈ s, (starRingEnd ℂ) (c x_1 * ↑(rexp (η * ↑x_1))) * (Complex.exp (-↑x_1 * ↑x * I) * f (x + t)) ∂turnMeasure = ∑ x ∈ s, ∫ (a : ℝ), (starRingEnd ℂ) (c x * ↑(rexp (η * ↑x))) * (Complex.exp (-↑x * ↑a * I) * f (a + t)) ∂turnMeasure
        exact integral_finsetSum _ fun _ _ => integrable_turn)
    (by fun_prop) (by simp [abs_of_pos strip.1])
  --> key : ‖∑ k ∈ s, (starRingEnd ℂ) (c k * ↑(rexp (η * ↑k))) * (c k * Complex.exp (↑η / I * I * ↑k))‖ ≤ √(∑ x ∈ s, ‖c x * ↑(rexp (η * ↑x))‖ ^ 2) * √Q
  simp only [div_mul_cancel₀ _ Complex.I_ne_zero, ← Complex.ofReal_natCast, ← Complex.ofReal_mul,
    ← Complex.ofReal_exp, Complex.conj_mul', ← Complex.ofReal_pow, ← Complex.ofReal_sum] at key
  --> key : ‖↑(∑ i ∈ s, ‖c i * ↑(rexp (η * ↑i))‖ ^ 2)‖ ≤ √(∑ i ∈ s, ‖c i * ↑(rexp (η * ↑i))‖ ^ 2) * √Q
  rw [← div_sqrt]
  --> ⊢ (∑ x ∈ s, ‖c x * ↑(rexp (η * ↑x))‖ ^ 2) / √(∑ x ∈ s, ‖c x * ↑(rexp (η * ↑x))‖ ^ 2) ≤ √Q
  exact div_le_of_le_mul₀ (sqrt_nonneg _) (sqrt_nonneg _)
    ((Complex.re_le_norm _).trans (key.trans_eq (mul_comm ..)))

/-- An even function is a sum of cosines, whose coefficients obey
`∑ (‖a k‖ exp (η k) / 2) ^ 2 ≤ Q`. -/
theorem exists_cos_series (hp : f.Periodic (2 * π)) (he : ∀ θ, f (-θ) = f θ) :
    ∃ a : ℕ → ℂ, (∀ s, √(∑ k ∈ s, (‖a k‖ / 2 * exp (η * k)) ^ 2) ≤ √Q) ∧
      ∀ θ, HasSum (fun k => a k * cos (k * θ)) (f θ) := by
  have : Fact (0 < 2 * π) := ⟨two_pi_pos⟩
  obtain ⟨F, hF⟩ : ∃ F : C(AddCircle (2 * π), ℂ), ∀ θ : ℝ, F θ = f θ :=
    ⟨⟨hp.lift, continuous_coinduced_dom.2 h.continuous⟩, fun _ => rfl⟩
  have wave (n) (θ : ℝ) : fourier n (θ : AddCircle (2 * π)) = .exp (n * θ * I) := by
    rw [fourier_coe_apply]; push_cast; field_simp
  have coeff (n : ℤ) : fourierCoeff F n = ∫ θ, .exp (-n * θ * I) * f θ ∂turnMeasure := by
    simp only [fourierCoeff_eq_intervalIntegral _ _ (-π), integral_turnMeasure, wave, hF, one_div,
      show -π + 2 * π = π by ring, Int.cast_neg, smul_eq_mul]
  -- As `f` is even, opposite frequencies have the same coefficient.
  have even (n) : fourierCoeff F (-n) = fourierCoeff F n := by
    simpa [coeff, integral_turnMeasure, he] using
      intervalIntegral.integral_comp_neg (a := -π) (b := π) fun θ => Complex.exp (-n * θ * I) * f θ
  have le (s : Finset ℕ) : √(∑ k ∈ s, (‖fourierCoeff F k‖ * exp (η * k)) ^ 2) ≤ √Q := by
    simpa only [coeff, norm_mul, Complex.norm_of_nonneg (exp_nonneg _), Int.cast_natCast] using
      h.sqrt_sum_sq_le hp s
  -- The coefficients decay exponentially, so the series converges at every point.
  have decay := (norm_tsum_sub_le_geomTail (u := (fourierCoeff F ·)) (C := √Q) (N := 0) h.pos
    fun k _ => by simpa [sqrt_sq_eq_abs, exp_neg, le_mul_inv_iff₀ (exp_pos _)] using le {k}).1
  --> decay : Summable fun x => fourierCoeff ⇑F ↑x
  refine ⟨fun k => fourierCoeff F k * if k = 0 then 1 else 2, fun s => (le s).trans' ?_,
    fun θ => ?_⟩
  --> s : Finset ℕ
  --> ⊢ √(∑ k ∈ s, (‖(fun k => fourierCoeff ⇑F ↑k * if k = 0 then 1 else 2) k‖ / 2 * rexp (η * ↑k)) ^ 2) ≤ √(∑ k ∈ s, (‖fourierCoeff ⇑F ↑k‖ * rexp (η * ↑k)) ^ 2)
  · gcongr; dsimp only; /-> k : ℕ;  a✝ : k ∈ s  ⊢ ‖fourierCoeff ⇑F ↑k * if k = 0 then 1 else 2‖ / 2 ≤ ‖fourierCoeff ⇑F ↑k‖ -/ split_ifs <;> simp
  --> θ : ℝ
  --> ⊢ HasSum (fun k => (fun k => fourierCoeff ⇑F ↑k * if k = 0 then 1 else 2) k * ↑(cos (↑k * θ))) (f θ)
  have key := (has_pointwise_sum_fourier_series_of_summable (f := F)
    (decay.of_nat_of_neg (by simpa only [even])) θ).nat_add_neg.sub
    (hasSum_ite_eq 0 (fourierCoeff F 0))
  --> key : HasSum (fun b => fourierCoeff ⇑F ↑b • (fourier ↑b) ↑θ + fourierCoeff (⇑F) (-↑b) • (fourier (-↑b)) ↑θ - if b = 0 then fourierCoeff (⇑F) 0 else 0) (F ↑θ + fourierCoeff (⇑F) 0 • (fourier 0) ↑θ - fourierCoeff (⇑F) 0)
  simp only [↓fourier_zero, wave, hF, even, smul_eq_mul, mul_one, add_sub_cancel_right] at key
  --> key : HasSum (fun b => fourierCoeff ⇑F ↑b * Complex.exp (↑↑b * ↑θ * I) + fourierCoeff ⇑F ↑b * Complex.exp (↑(-↑b) * ↑θ * I) - …) (f θ)
  refine key.congr_fun fun k => ?_
  --> k : ℕ
  --> ⊢ … = fourierCoeff ⇑F ↑k * Complex.exp (↑↑k * ↑θ * I) + fourierCoeff ⇑F ↑k * Complex.exp (↑(-↑k) * ↑θ * I) - if k = 0 then fourierCoeff (⇑F) 0 else 0
  obtain rfl | hk := eq_or_ne k 0
  --> ⊢ … 0 * ↑(cos (↑0 * θ)) = fourierCoeff ⇑F ↑0 * Complex.exp (↑↑0 * ↑θ * I) + fourierCoeff ⇑F ↑0 * Complex.exp (↑(-↑0) * ↑θ * I) - if 0 = 0 then fourierCoeff (⇑F) 0 else 0
  · simp
  --> hk : k ≠ 0
  · push_cast [ite_eq_right hk, Complex.cos]; /-> ⊢ fourierCoeff ⇑F ↑k * 2 * ((Complex.exp (↑k * ↑θ * I) + Complex.exp (-(↑k * ↑θ) * I)) / 2) = fourierCoeff ⇑F ↑k * Complex.exp (↑k * ↑θ * I) + fourierCoeff ⇑F ↑k * Complex.exp (-↑k * ↑θ * I) - 0 -/ ring_nf

end Hardy

end Jellium.Math

end Jellium.Math.Approximation.Hardy

section Jellium.Math.Approximation.Sampling

/-!
# The supremum of an analytic function, from its values on a grid

A bound in a strip may be very crude. But by the three lines theorem only its logarithm matters: in
a narrower strip the function is hardly larger than its supremum on the real line. So it can't rise
much between two nodes (`Strip.norm_le_of_nodes`).
-/

open MeasureTheory Filter Topology Real
open Complex (I)
open scoped Shortcuts ComplexConjugate RealInnerProductSpace

namespace Jellium.Math

/-- The fraction of its supremum that a function can hide between nodes `Δ` apart, if it grows by
the factor `exp ℓ` in a strip of width `κ`. -/
noncomputable def hiddenShare (κ Δ ℓ : ℝ) : ℝ := (π * Δ * ℓ / (16 * κ)) ^ 2 * exp 2

variable {Y Y' B M N Δ ℓ a x : ℝ} {f : ℝ → ℂ}

/-- The map is odd, and takes the positive axis into `(0, 1)`, below its tangent at 0. -/
theorem toDisc_pos_le (hY : 0 < Y) (hx : 0 < x) :
    toDisc Y (-x) = -toDisc Y x ∧
    0 < toDisc Y x ∧ toDisc Y x < 1 ∧ toDisc Y x ≤ π / (4 * Y) * x := by
  have h : 1 < exp (π / (2 * Y) * x) := one_lt_exp_iff.2 (by positivity)
  refine ⟨by simp only [toDisc, mul_neg, exp_neg]; field, div_pos (sub_pos.2 h) (by positivity),
    (div_lt_one (by positivity)).2 (by linarith), ?_⟩
  --> ⊢ toDisc Y x ≤ π / (4 * Y) * x
  have := le_log_one_add_of_nonneg (sub_pos.2 h).le
  --> this : 2 * (rexp (π / (2 * Y) * x) - 1) / (rexp (π / (2 * Y) * x) - 1 + 2) ≤ log (1 + (rexp (π / (2 * Y) * x) - 1))
  rw [add_sub_cancel, log_exp] at this
  --> this : 2 * (rexp (π / (2 * Y) * x) - 1) / (rexp (π / (2 * Y) * x) - 1 + 2) ≤ π / (2 * Y) * x
  rw [toDisc]
  --> ⊢ (rexp (π / (2 * Y) * x) - 1) / (rexp (π / (2 * Y) * x) + 1) ≤ π / (4 * Y) * x
  linear_combination this / 2

namespace Strip

theorem narrow {b : ℂ → ℝ} (h : Strip Y b f) (h₀ : 0 < Y') (hY : Y' ≤ Y) : Strip Y' b f :=
  ⟨h₀, h.2.imp fun _ => .imp_right fun h z hz => h z (hz.trans_le hY)⟩

/-- **The three lines theorem.** -/
theorem hasExpType (h : Strip Y (fun _ => M * exp (B * Y)) f) (hB : 0 ≤ B) (hM : ∀ x, ‖f x‖ ≤ M) :
    HasExpType Y B M f := …  -- left out, as it's much like another proof

/-- Interpolation between two nodes. -/
theorem norm_le_between (h : Strip Y (fun _ => M) f) (hx : x ∈ Set.Ico a (a + Δ)) (ha : ‖f a‖ ≤ N)
    (hb : ‖f (a + Δ)‖ ≤ N) : ‖f x‖ ≤ N + (π * Δ / (8 * Y)) ^ 2 * M := by
  have hM := (norm_nonneg _).trans (h.norm_le 0)
  --> hM : 0 ≤ M
  have hN := (norm_nonneg _).trans ha
  --> hN : 0 ≤ N
  obtain rfl | lt := hx.1.eq_or_lt
  --> hx : a ∈ Set.Ico a (a + Δ)  ⊢ ‖f a‖ ≤ N + (π * Δ / (8 * Y)) ^ 2 * M
  · exact le_add_of_le_of_nonneg ha (by positivity)
  --> lt : a < x
  have key := h.interpolate (N := 2) (x := fun i => if i = 0 then a else if i = 1 then a + Δ else x)
    fun i hi j hj => by simp only [Finset.mem_coe, Finset.mem_range] at hi hj; /-> i j : ℕ;  hi : i < 2 + 1;  hj : j < 2 + 1  ⊢ (fun i => if i = 0 then a else if i = 1 then a + Δ else x) i = (fun i => if i = 0 then a else if i = 1 then a + Δ else x) j → i = j -/ grind
  obtain ⟨odd, s₀, s₁, hs⟩ := toDisc_pos_le h.1 (sub_pos.2 lt)
  --> odd : toDisc Y (-(x - a)) = -toDisc Y (x - a);  s₀ : 0 < toDisc Y (x - a);  s₁ : toDisc Y (x - a) < 1
  --> hs : toDisc Y (x - a) ≤ π / (4 * Y) * (x - a)
  obtain ⟨-, t₀, t₁, ht⟩ := toDisc_pos_le h.1 (sub_pos.2 hx.2)
  --> t₀ : 0 < toDisc Y (a + Δ - x);  t₁ : toDisc Y (a + Δ - x) < 1
  --> ht : toDisc Y (a + Δ - x) ≤ π / (4 * Y) * (a + Δ - x)
  rw [neg_sub] at odd
  --> odd : toDisc Y (a - x) = -toDisc Y (x - a)
  simp only [discWeight, Finset.sum_range_succ, Finset.prod_range_succ, Finset.sum_range_zero,
    Finset.prod_range_zero, ite_true, Nat.reduceEqDiff, ite_false, odd, abs_neg, abs_of_pos s₀,
    abs_of_pos t₀, zero_add, one_mul, mul_one, neg_mul, mul_neg, sub_neg_eq_add, ← neg_add',
    neg_div_neg_eq] at key
  --> key : ‖f x - (↑((1 + -(toDisc Y (x - a) * toDisc Y (x - a))) * ((1 + toDisc Y (a + Δ - x) * toDisc Y (x - a)) * (toDisc Y (a + Δ - x) / (toDisc Y (a + Δ - x) + toDisc Y (x - a))))) * f a + ↑((1 + toDisc Y (x - a) * toDisc Y (a + Δ - x)) * (toDisc Y (x - a) / (toDisc Y (x - a) + toDisc Y (a + Δ - x))) * (1 - toDisc Y (a + Δ - x) * toDisc Y (a + Δ - x))) * f (a + Δ))‖ ≤ toDisc Y (x - a) * toDisc Y (a + Δ - x) * M
  generalize toDisc Y (x - a) = s at *
  --> s : ℝ;  odd : toDisc Y (a - x) = -s;  s₀ : 0 < s;  s₁ : s < 1;  hs : s ≤ π / (4 * Y) * (x - a)
  --> key : ‖f x - (↑((1 + -(s * s)) * ((1 + toDisc Y (a + Δ - x) * s) * (toDisc Y (a + Δ - x) / (toDisc Y (a + Δ - x) + s)))) * f a + ↑((1 + s * toDisc Y (a + Δ - x)) * (s / (s + toDisc Y (a + Δ - x))) * …) * f (a + Δ))‖ ≤ s * toDisc Y (a + Δ - x) * M
  generalize toDisc Y (a + Δ - x) = t at *
  --> t : ℝ;  t₀ : 0 < t;  t₁ : t < 1;  ht : t ≤ π / (4 * Y) * (a + Δ - x)
  --> key : ‖f x - (↑((1 + -(s * s)) * ((1 + t * s) * (t / (t + s)))) * f a + ↑((1 + s * t) * (s / (s + t)) * (1 - t * t)) * f (a + Δ))‖ ≤ s * t * M
  have : 0 ≤ 1 + -(s * s) := by nlinarith
  have : 0 ≤ 1 - t * t := by nlinarith
  refine (norm_le_insert' _ _).trans (add_le_add
    ((norm_add_le_of_le (norm_mul_le_of_le (Complex.norm_of_nonneg ?_).le ha)
      (norm_mul_le_of_le (Complex.norm_of_nonneg ?_).le hb)).trans ?_) (key.trans ?_))
  --> ⊢ 0 ≤ (1 + -(s * s)) * ((1 + t * s) * (t / (t + s)))
  iterate 2 positivity
  --> ⊢ (1 + -(s * s)) * ((1 + t * s) * (t / (t + s))) * N + (1 + s * t) * (s / (s + t)) * (1 - t * t) * N ≤ N
  · exact le_of_eq_of_le (by field) (sub_le_self N (by positivity : 0 ≤ (s * t) ^ 2 * N))
  --> ⊢ s * t * M ≤ (π * Δ / (8 * Y)) ^ 2 * M
  · linear_combination M * mul_le_mul hs ht t₀.le (s₀.le.trans hs) +
      M * sq_nonneg (π / (8 * Y) * (2 * (x - a) - Δ))

/-- **The supremum from the nodes.** -/
theorem norm_le_of_nodes (h : Strip Y (fun _ => N * exp ℓ) f) (hΔ : 0 < Δ) (hℓ : 2 ≤ ℓ)
    (h₁ : hiddenShare Y Δ ℓ < 1)
    (hN : ∀ j x, |x| = midNode Δ j → ‖f x‖ ≤ (1 - hiddenShare Y Δ ℓ) * N) (x : ℝ) : ‖f x‖ ≤ N := by
  have hY := h.1
  --> hY : 0 < Y
  set S := max N (⨆ x, ‖f x‖)
  have hS : 0 ≤ S - N := sub_nonneg.2 (le_max_left ..)
  have le (x) : ‖f x‖ ≤ S := le_max_of_le_right (le_ciSup ⟨_, Set.forall_mem_range.2 h.norm_le⟩ x)
  have S₀ := (norm_nonneg _).trans (le 0)
  -- In the fraction `2 / ℓ` of the strip, the bound `S` grows only by the factor `exp 2`.
  --> S₀ : 0 ≤ S
  have thin : Strip (2 * Y / ℓ) (fun _ => S * exp 2) f := by
    refine (narrow ((h.mono fun _ _ => ?_).hasExpType (B := ℓ / Y) (by positivity) le)
      (by positivity) (div_le_of_le_mul₀ (by positivity) hY.le (by nlinarith))).mono fun z hz => ?_
    --> x✝¹ : ℂ;  x✝ : |x✝¹.im| < Y  ⊢ N * rexp ℓ ≤ S * rexp (ℓ / Y * Y)
    · rw [div_mul_cancel₀ _ hY.ne']
      --> ⊢ N * rexp ℓ ≤ S * rexp ℓ
      exact mul_le_mul_of_nonneg_right (le_max_left _ _) (exp_pos _).le
    --> z : ℂ;  hz : |z.im| < 2 * Y / ℓ  ⊢ S * rexp (ℓ / Y * |z.im|) ≤ S * rexp 2
    · grw [hz, show ℓ / Y * (2 * Y / ℓ) = 2 by field]
  -- Interpolation between two nodes now bounds `S` in terms of itself.
  --> thin : Strip (2 * Y / ℓ) (fun x => S * rexp 2) f
  suffices S ≤ N + hiddenShare Y Δ ℓ * (S - N) from (le x).trans (by nlinarith)
  refine max_le (le_add_of_nonneg_right (by unfold hiddenShare; positivity)) (ciSup_le fun x => ?_)
  --> ⊢ ‖f x‖ ≤ N + hiddenShare Y Δ ℓ * (S - N)
  have node (n : ℤ) : ‖f (n * Δ + Δ / 2)‖ ≤ (1 - hiddenShare Y Δ ℓ) * N := by
    obtain j | j := n <;> refine hN j _ ((abs_eq (midNode_pos hΔ j).le).2 ?_)
    --> j : ℕ  ⊢ ↑(Int.ofNat j) * Δ + Δ / 2 = midNode Δ j ∨ ↑(Int.ofNat j) * Δ + Δ / 2 = -midNode Δ j
    exacts [.inl (by simp [midNode]; ring), .inr (by simp [midNode]; /-> ⊢ (-1 + -↑j) * Δ + Δ / 2 = -(Δ * (2⁻¹ + ↑j)) -/ ring)]
  obtain ⟨n, ⟨low, high⟩, -⟩ := existsUnique_zsmul_near_of_pos' hΔ (x - Δ / 2)
  --> n : ℤ;  low : 0 ≤ x - Δ / 2 - n • Δ;  high : x - Δ / 2 - n • Δ < Δ
  rw [zsmul_eq_mul] at low high
  --> low : 0 ≤ x - Δ / 2 - ↑n * Δ;  high : x - Δ / 2 - ↑n * Δ < Δ
  exact (thin.norm_le_between (Δ := Δ) ⟨by linarith, by linarith⟩ (node n)
    (by simpa [add_one_mul, add_right_comm] using node (n + 1))).trans_eq
    (by rw [hiddenShare]; /-> ⊢ (1 - (π * Δ * ℓ / (16 * Y)) ^ 2 * rexp 2) * N + (π * Δ / (8 * (2 * Y / ℓ))) ^ 2 * (S * rexp 2) = N + (π * Δ * ℓ / (16 * Y)) ^ 2 * rexp 2 * (S - N) -/ field)

/-- Schwarz's lemma, with a constant bound. -/
theorem exists_div_const (h : Strip Y (fun _ => M) f) (h₀ : f 0 = 0) :
    ∃ g : ℝ → ℂ, Strip Y (fun _ => M / Y) g ∧ ∀ x, f x = x * g x :=
  (h.exists_div (fun _ => le_rfl) h₀).imp fun _ => .imp_left (·.mono fun _ _ => by
    --> ⊢ (if ‖x✝¹‖ < Y then M else M) / max Y ‖x✝¹‖ ≤ M / Y
    rw [ite_self]
    --> ⊢ M / max Y ‖x✝¹‖ ≤ M / Y
    exact div_le_div_of_nonneg_left ((norm_nonneg _).trans (h.norm_le 0)) h.1 (le_max_left _ _))

/-- The supremum of `f x / x ^ p` from the nodes, if `f` vanishes at the origin. -/
theorem norm_le_mul_pow {p : ℕ} (h : Strip Y (fun _ => M) f) (h₀ : f 0 = 0) (hp : p < 2)
    (hM : M / Y ^ p ≤ N * exp ℓ) (hΔ : 0 < Δ) (hℓ : 2 ≤ ℓ) (h₁ : hiddenShare Y Δ ℓ < 1)
    (hN : ∀ j x, |x| = midNode Δ j → ‖f x‖ ≤ |x| ^ p * ((1 - hiddenShare Y Δ ℓ) * N)) (x : ℝ) :
    ‖f x‖ ≤ |x| ^ p * N := by
  obtain ⟨g, hg, e⟩ : ∃ g : ℝ → ℂ, Strip Y (fun _ => M / Y ^ p) g ∧ ∀ x, f x = x ^ p * g x := by
    obtain rfl | rfl : p = 0 ∨ p = 1 := by omega
    --> ⊢ ∃ g, Strip Y (fun x => M / Y ^ 0) g ∧ ∀ (x : ℝ), f x = ↑x ^ 0 * g x
    · exact ⟨f, by simpa using h⟩
    --> ⊢ ∃ g, Strip Y (fun x => M / Y ^ 1) g ∧ ∀ (x : ℝ), f x = ↑x ^ 1 * g x
    · simpa only [pow_one] using h.exists_div_const h₀
  --> g : ℝ → ℂ;  hg : Strip Y (fun x => M / Y ^ p) g;  e : ∀ (x : ℝ), f x = ↑x ^ p * g x
  simp only [e, norm_mul, norm_pow, Complex.norm_real, norm_eq_abs] at hN ⊢
  --> hN : ∀ (j : ℕ) (x : ℝ), |x| = midNode Δ j → |x| ^ p * ‖g x‖ ≤ |x| ^ p * ((1 - hiddenShare Y Δ ℓ) * N)
  --> ⊢ |x| ^ p * ‖g x‖ ≤ |x| ^ p * N
  exact mul_le_mul_of_nonneg_left
    ((hg.mono fun _ _ => hM).norm_le_of_nodes hΔ hℓ h₁
      (fun j x e => le_of_mul_le_mul_left (hN j x e) (pow_pos (e ▸ midNode_pos hΔ j) p)) x)
    (by positivity)

/-- The inner product of a family with a fixed function. -/
theorem inner {X : Type} [MeasurableSpace X] {ν : Measure X} [SFinite ν] {F : X → ℝ → ℂ} {C : X → ℝ}
    {ψ : X → ℂ} (hY : 0 < Y) (h : ∀ x, Strip Y (fun _ => C x) (F x)) (hψ : NormLe ν ψ N)
    (hC : NormLe ν (C ·) M) (hm : ∀ k, Measurable fun x => ψ x * F x k) :
    Strip Y (fun _ => N * M) fun k => ∫ x, ψ x * F x k ∂ν :=
  .integral hY (fun x => (h x).const_mul le_rfl) hm fun _ _ => ⟨_, (hψ.integrable_mul hC).norm,
    .of_forall fun x => by grw [norm_mul, ← Complex.re_le_norm (C x), Complex.ofReal_re],
    hψ.integral_norm_mul_le hC⟩

-- Left out here: 64 repetitive declarations (det_add_vecMulVec_eq_sum, borderedDet, borderedDet_of_isUnit, …, frameMoment_conj).
end Strip
end Jellium.Math
end Jellium.Math.Approximation.Sampling
section Jellium.Math.Operator.Dyads
open Finset
open scoped Shortcuts ComplexConjugate ComplexInnerProductSpace
namespace Jellium.Math
variable {H ι : Type*} [NormedAddCommGroup H] [InnerProductSpace ℂ H] {s t : Finset ι} {a r : ℝ}
  {A : H →L[ℂ] H}

theorem re_inner_le_mul {x y : H} (hx : ‖x‖ ≤ a) (hy : ‖y‖ ≤ r) : (⟪x, y⟫).re ≤ a * r :=
  (re_inner_le_norm (𝕜 := ℂ) x y).trans <|
    mul_le_mul hx hy (norm_nonneg _) ((norm_nonneg _).trans hx)

theorem re_inner_self (x : H) : (⟪x, x⟫).re = ‖x‖ ^ 2 := inner_self_eq_norm_sq (𝕜 := ℂ) x

/-- **Schur's test** for a Gram matrix, with the weights `p`. -/
theorem norm_sum_sq_le_of_gram {v : ι → H} {p : ι → ℝ} {G : ι → ι → ℝ} (hp : ∀ i ∈ s, 0 < p i)
    (hG : ∀ i ∈ s, ∀ j ∈ s, ‖⟪v i, v j⟫‖ ≤ G i j) (c : ι → ℂ) :
    ‖∑ i ∈ s, c i • v i‖ ^ 2 ≤ ∑ i ∈ s, (∑ j ∈ s, G i j * (p i / p j)) * ‖c i‖ ^ 2 := by
  have pair (i) (hi : i ∈ s) (j) (hj : j ∈ s) : 2 * (⟪c i • v i, c j • v j⟫).re ≤
      G i j * (p i / p j) * ‖c i‖ ^ 2 + G j i * (p j / p i) * ‖c j‖ ^ 2 := by
    obtain ⟨_, _⟩ := And.intro (hp i hi) (hp j hj)
    --> left✝ : 0 < p i;  right✝ : 0 < p j
    grw [← hG i hi j hj, ← hG j hj i hi, Complex.re_le_norm, inner_smul_left, inner_smul_right,
      norm_mul, norm_mul, Complex.norm_conj, norm_inner_symm (v j), ← inv_div (p i)]
    --> ⊢ 2 * (‖c i‖ * (‖c j‖ * ‖⟪v i, v j⟫‖)) ≤ ‖⟪v i, v j⟫‖ * (p i / p j) * ‖c i‖ ^ 2 + ‖⟪v i, v j⟫‖ * (p i / p j)⁻¹ * ‖c j‖ ^ 2
    linear_combination ‖⟪v i, v j⟫‖ *
      two_mul_le_add_mul_sq (a := ‖c i‖) (b := ‖c j‖) (div_pos (hp i hi) (hp j hj))
  have := sum_le_sum fun i hi => sum_le_sum (pair i hi)
  --> this : ∑ i ∈ s, ∑ i_1 ∈ s, 2 * ⟪c i • v i, c i_1 • v i_1⟫.re ≤ ∑ i ∈ s, ∑ i_1 ∈ s, (G i i_1 * (p i / p i_1) * ‖c i‖ ^ 2 + G i_1 i * (p i_1 / p i) * ‖c i_1‖ ^ 2)
  simp only [sum_add_distrib, ← mul_sum, ← Complex.re_sum, ← inner_sum, ← sum_inner,
    re_inner_self] at this
  --> this : 2 * ‖∑ i ∈ s, c i • v i‖ ^ 2 ≤ ∑ x ∈ s, ∑ x_1 ∈ s, G x x_1 * (p x / p x_1) * ‖c x‖ ^ 2 + ∑ x ∈ s, ∑ x_1 ∈ s, G x_1 x * (p x_1 / p x) * ‖c x_1‖ ^ 2
  simp only [sum_mul]
  --> ⊢ ‖∑ i ∈ s, c i • v i‖ ^ 2 ≤ ∑ x ∈ s, ∑ i ∈ s, G x i * (p x / p i) * ‖c x‖ ^ 2
  linarith [sum_comm (s := s) (t := s) (f := fun i j => G i j * (p i / p j) * ‖c i‖ ^ 2)]

/-- The squared norms of nearby vectors. -/
theorem sq_norm_le_of_close {x y : H} (hx : ‖x‖ ≤ a) (h : ‖x - y‖ ≤ r) :
    ‖x‖ ^ 2 ≤ ‖y‖ ^ 2 + 2 * a * r := by
  have := norm_sub_sq (𝕜 := ℂ) x (x - y)
  --> this : ‖x - (x - y)‖ ^ 2 = ‖x‖ ^ 2 - 2 * RCLike.re ⟪x, x - y⟫ + ‖x - y‖ ^ 2
  rw [sub_sub_cancel, RCLike.re_to_complex] at this
  --> this : ‖y‖ ^ 2 = ‖x‖ ^ 2 - 2 * ⟪x, x - y⟫.re + ‖x - y‖ ^ 2
  linarith [re_inner_le_mul hx h, sq_nonneg ‖x - y‖]

theorem re_inner_apply_le (h : ‖A‖ ≤ a) (x : H) : (⟪x, A x⟫).re ≤ a * ‖x‖ ^ 2 :=
  (re_inner_le_mul le_rfl (A.le_of_opNorm_le h x)).trans_eq (by ring)

theorem opNorm_le_sqrt (h : ∀ x, ‖A x‖ ^ 2 ≤ a * ‖x‖ ^ 2) : ‖A‖ ≤ √a :=
  A.opNorm_le_bound a.sqrt_nonneg fun x => (Real.le_sqrt_of_sq_le (h x)).trans_eq <| by
    --> ⊢ √(a * ‖x‖ ^ 2) = √a * ‖x‖
    rw [Real.sqrt_mul' _ (sq_nonneg _), Real.sqrt_sq (norm_nonneg _)]

theorem norm_apply_sq_le (h : ‖A‖ ^ 2 ≤ a) (x : H) : ‖A x‖ ^ 2 ≤ a * ‖x‖ ^ 2 := by
  grw [← h, ← mul_pow, A.le_opNorm]

/-- `A` takes `v` to `c • w`, within `ε`. -/
def Takes (A : H →L[ℂ] H) (v w : H) (c ε : ℝ) : Prop := ‖A v - (c : ℂ) • w‖ ≤ ε

namespace Takes

variable {B : H →L[ℂ] H} {v w x : H} {c d ε δ : ℝ}

theorem one : Takes 1 v v 1 0 := by simp [Takes]

variable (h : Takes A v w c ε)
include h

theorem mono (hA : A = B) (hc : c = d) (hε : ε ≤ δ) : Takes B v w d δ := hA ▸ hc ▸ h.trans hε

theorem sub (h' : Takes B v w d δ) : Takes (A - B) v w (c - d) (ε + δ) := by
  rw [Takes, sub_apply, Complex.ofReal_sub, sub_smul, sub_sub_sub_comm]
  --> ⊢ ‖A v - ↑c • w - (B v - ↑d • w)‖ ≤ ε + δ
  exact norm_sub_le_of_le h h'

theorem comp (h' : Takes B w x d δ) (hB : ‖B‖ ≤ r) (hc : |c| ≤ a) :
    Takes (B * A) v x (c * d) (r * ε + a * δ) := by
  have := norm_add_le_of_le (B.le_of_opNorm_le_of_le hB h) ((norm_smul_le (c : ℂ) _).trans
    (mul_le_mul (Complex.norm_real c ▸ hc) h' (norm_nonneg _) ((abs_nonneg _).trans hc)))
  --> this : ‖B (A v - ↑c • w) + ↑c • (B w - ↑d • x)‖ ≤ r * ε + a * δ
  rwa [map_sub, map_smul, smul_sub, sub_add_sub_cancel, smul_smul, ← Complex.ofReal_mul] at this

/-- An approximate singular pair of an operator is one of its inverse. -/
theorem inverse (e : B * A = 1) (hB : ‖B‖ ≤ r) (ha : 0 < a) (hc : a ≤ |c|) :
    Takes B w v (1 / c) (r * ε / a) := by
  have h₀ := Complex.ofReal_ne_zero.2 (abs_pos.1 (ha.trans_le hc))
  --> h₀ : ↑c ≠ 0
  grw [Takes, le_div_iff₀' ha, hc, ← B.le_of_opNorm_le_of_le hB h, map_sub, ← mul_apply_eq_comp, e,
    ← Real.norm_eq_abs, ← Complex.norm_real, ← norm_smul, norm_sub_rev]
  --> ⊢ ‖↑c • (B w - ↑(1 / c) • v)‖ ≤ ‖B (↑c • w) - 1 v‖
  simp only [smul_sub, one_div, Complex.ofReal_inv, smul_inv_smul₀ h₀, map_smul, one_apply_eq_self,
    le_rfl]

end Takes

section Traces

variable [CompleteSpace H] {B : H →L[ℂ] H} {x y ε δ : ℝ}

/-- The real part of the trace of `A` is within `ε` of `x`. -/
def TraceNear (A : H →L[ℂ] H) (x ε : ℝ) : Prop := IsTraceClass A ∧ |(trace A).re - x| ≤ ε

/-- Bounds on the Hilbert–Schmidt norm and on the trace. -/
def IsSlight (A : H →L[ℂ] H) (a ε : ℝ) : Prop := HSLe A a ∧ TraceNear A 0 ε

theorem IsSlight.congr (h : IsSlight A a ε) (e : A = B) : IsSlight B a ε := e ▸ h

theorem traceNear_mul (hA : HSLe A a) (hB : HSLe B r) : TraceNear (A * B) 0 (a * r) :=
  ⟨hA.1.isTraceClass_mul hB.1, by
    --> ⊢ |(trace (A * B)).re - 0| ≤ a * r
    grw [sub_zero, Complex.abs_re_le_norm, hA.1.norm_trace_mul_le hB.1]
    --> ⊢ hsNorm A * hsNorm B ≤ a * r
    exact mul_le_mul hA.2 hB.2 (hsNorm_nonneg _) hA.nonneg⟩

theorem traceNear_self (hA : IsHS A) : TraceNear (star A * A) (hsNorm A ^ 2) 0 :=
  ⟨hA.star.isTraceClass_mul hA, by
    --> ⊢ |(trace (star A * A)).re - hsNorm A ^ 2| ≤ 0
    rw [← hsInner, hA.hsInner_self, Complex.ofReal_re, sub_self, abs_zero]⟩

theorem TraceNear.add (h : TraceNear A x ε) (h' : TraceNear B y δ) :
    TraceNear (A + B) (x + y) (ε + δ) :=
  ⟨h.1.add h'.1, by
    --> ⊢ |(trace (A + B)).re - (x + y)| ≤ ε + δ
    grw [h.1.trace_add h'.1, Complex.add_re, add_sub_add_comm, abs_add_le, h.2, h'.2]⟩

theorem TraceNear.sub (h : TraceNear A x ε) (h' : TraceNear B y δ) :
    TraceNear (A - B) (x - y) (ε + δ) :=
  ⟨h.1.sub h'.1, by grw [h.1.trace_sub h'.1, Complex.sub_re, sub_sub_sub_comm, abs_sub, h.2, h'.2]⟩

protected theorem TraceNear.star (h : TraceNear A x ε) : TraceNear (star A) x ε :=
  ⟨h.1.star, trace_star A ▸ h.2⟩

end Traces

section Dyads

variable {b v w : ι → H} {i : ι}

/-- The operator `∑ |v i⟩⟨b i|`. -/
noncomputable def dyads (s : Finset ι) (v b : ι → H) : H →L[ℂ] H := ∑ i ∈ s, ketBra (v i) (b i)

/-- The vectors `b i`, for `i ∈ s`, are orthonormal. -/
def OrthonormalOn [DecidableEq ι] (s : Finset ι) (b : ι → H) : Prop :=
  ∀ i ∈ s, ∀ j ∈ s, ⟪b i, b j⟫ = if i = j then 1 else 0

theorem dyads_apply (x : H) : dyads s v b x = ∑ i ∈ s, ⟪b i, x⟫ • v i := _root_.sum_apply ..

theorem dyads_congr (h : ∀ i ∈ s, v i = w i) : dyads s v b = dyads s w b :=
  sum_congr rfl fun i hi => by rw [h i hi]

theorem mul_dyads (A : H →L[ℂ] H) : A * dyads s v b = dyads s (fun i => A (v i)) b := by
  simp only [dyads, mul_sum, mul_ketBra]

theorem dyads_add : dyads s v b + dyads s w b = dyads s (fun i => v i + w i) b :=
  ContinuousLinearMap.ext fun x => by simp only [add_apply, dyads_apply, smul_add, sum_add_distrib]

theorem dyads_sub : dyads s v b - dyads s w b = dyads s (fun i => v i - w i) b := by
  simp only [sub_eq_iff_eq_add, dyads_add, sub_add_cancel]

theorem inner_dyads (x y : H) : ⟪x, dyads s v b y⟫ = ∑ i ∈ s, ⟪b i, y⟫ * ⟪x, v i⟫ := by
  simp only [dyads_apply, inner_sum, inner_smul_right]

/-- The quadratic form of a diagonal operator. -/
theorem re_inner_dyads (c : ι → ℝ) (x : H) :
    (⟪x, dyads s (fun i => (c i : ℂ) • b i) b x⟫).re = ∑ i ∈ s, c i * ‖⟪b i, x⟫‖ ^ 2 := by
  rw [inner_dyads, Complex.re_sum]
  --> ⊢ ∑ i ∈ s, (⟪b i, x⟫ * ⟪x, ↑(c i) • b i⟫).re = ∑ i ∈ s, c i * ‖⟪b i, x⟫‖ ^ 2
  refine sum_congr rfl fun i _ => ?_
  --> i : ι;  x✝ : i ∈ s  ⊢ (⟪b i, x⟫ * ⟪x, ↑(c i) • b i⟫).re = c i * ‖⟪b i, x⟫‖ ^ 2
  rw [inner_smul_right, ← inner_conj_symm x, mul_left_comm, Complex.mul_conj']
  --> ⊢ (↑(c i) * ↑‖⟪b i, x⟫‖ ^ 2).re = c i * ‖⟪b i, x⟫‖ ^ 2
  norm_cast

namespace OrthonormalOn

variable [DecidableEq ι] (h : OrthonormalOn s b)
include h

theorem mono (ht : t ⊆ s) : OrthonormalOn t b := fun i hi j hj => h i (ht hi) j (ht hj)

theorem norm_eq (hi : i ∈ s) : ‖b i‖ = 1 := by
  rw [← Real.sqrt_sq (norm_nonneg _), ← re_inner_self, h i hi i hi]
  --> ⊢ √(if i = i then 1 else 0).re = 1
  simp

theorem inner_sum (c : ι → ℂ) (hi : i ∈ s) : ⟪b i, ∑ j ∈ s, c j • b j⟫ = c i := by
  simp +contextual [h i hi, hi]

theorem inner_sum_sum (c d : ι → ℂ) :
    ⟪∑ i ∈ s, c i • b i, ∑ i ∈ s, d i • b i⟫ = ∑ i ∈ s, conj (c i) * d i :=
  (sum_inner ..).trans (sum_congr rfl fun i hi => by rw [inner_smul_left, h.inner_sum d hi])

theorem norm_sum_sq (c : ι → ℂ) : ‖∑ i ∈ s, c i • b i‖ ^ 2 = ∑ i ∈ s, ‖c i‖ ^ 2 := by
  simp only [← re_inner_self (H := H), h.inner_sum_sum, Complex.conj_mul']
  --> ⊢ (∑ x ∈ s, ↑‖c x‖ ^ 2).re = ∑ i ∈ s, ‖c i‖ ^ 2
  norm_cast

theorem dyads_self (hi : i ∈ s) : dyads s v b (b i) = v i := by
  simp +contextual [dyads_apply, (h · · i hi), hi]

theorem dyads_mul : dyads s v b * dyads s b w = dyads s v w :=
  (mul_dyads _).trans (dyads_congr fun _ => h.dyads_self)

/-- **Bessel's identity.** -/
theorem norm_sub_sq (x : H) : ‖x - dyads s b b x‖ ^ 2 = ‖x‖ ^ 2 - ∑ i ∈ s, ‖⟪b i, x⟫‖ ^ 2 := by
  have := re_inner_dyads (s := s) (b := b) (fun _ => 1) x
  --> this : ⟪x, (dyads s (fun i => ↑1 • b i) b) x⟫.re = ∑ i ∈ s, 1 * ‖⟪b i, x⟫‖ ^ 2
  simp only [Complex.ofReal_one, one_smul, one_mul] at this
  --> this : ⟪x, (dyads s (fun i => b i) b) x⟫.re = ∑ x_1 ∈ s, ‖⟪b x_1, x⟫‖ ^ 2
  rw [_root_.norm_sub_sq (𝕜 := ℂ), RCLike.re_to_complex, this, dyads_apply, h.norm_sum_sq]
  --> ⊢ ‖x‖ ^ 2 - 2 * ∑ x_1 ∈ s, ‖⟪b x_1, x⟫‖ ^ 2 + ∑ i ∈ s, ‖⟪b i, x⟫‖ ^ 2 = ‖x‖ ^ 2 - ∑ i ∈ s, ‖⟪b i, x⟫‖ ^ 2
  ring

theorem norm_rest_le (x : H) : ‖x - dyads s b b x‖ ≤ ‖x‖ :=
  le_of_sq_le_sq ((h.norm_sub_sq x).trans_le (sub_le_self _ (by positivity))) (norm_nonneg _)

theorem inner_rest (x : H) (hi : i ∈ s) : ⟪b i, x - dyads s b b x⟫ = 0 := by
  rw [inner_sub_right, dyads_apply, h.inner_sum _ hi, sub_self]

end OrthonormalOn

variable [CompleteSpace H]

/-- The Hilbert–Schmidt norms on a subspace and on its complement add in squares. -/
theorem hsLe_of_split {E : H →L[ℂ] H} (hE : IsStarProjection E) (h : HSLe (A * E) a)
    (h' : HSLe (A * (1 - E)) r) : HSLe A √(a ^ 2 + r ^ 2) :=
  have hA : IsHS A := ((h.add h').congr (by rw [mul_one_sub, add_sub_cancel])).1
  hA.hsLe_sqrt ((hA.hsNorm_sq_eq_add hE).trans_le (add_le_add h.sq_le h'.sq_le))

theorem star_dyads : star (dyads s v b) = dyads s b v := by simp only [dyads, star_sum, star_ketBra]

theorem trace_dyads : trace (dyads s v b) = ∑ i ∈ s, ⟪b i, v i⟫ := by
  simp only [dyads, IsTraceClass.trace_sum _ fun _ => isTraceClass_ketBra _ _, trace_ketBra]

theorem traceNear_dyads : TraceNear (dyads s v b) (∑ i ∈ s, (⟪b i, v i⟫).re) 0 :=
  ⟨.sum _ fun _ => isTraceClass_ketBra _ _, by simp [trace_dyads]⟩

theorem isHS_dyads : IsHS (dyads s v b) := traceNear_dyads.1.isHS

theorem hsInner_dyads : hsInner A (dyads s v b) = ∑ i ∈ s, ⟪A (b i), v i⟫ := by
  simp only [hsInner, mul_dyads, trace_dyads, inner_star_apply]

namespace OrthonormalOn

variable [DecidableEq ι] (h : OrthonormalOn s b)
include h

theorem isStarProjection : IsStarProjection (dyads s b b) := ⟨h.dyads_mul, star_dyads⟩

theorem hsNorm_sq : hsNorm (dyads s v b) ^ 2 = ∑ i ∈ s, ‖v i‖ ^ 2 := by
  rw [← Complex.ofReal_re (_ ^ 2), ← isHS_dyads.hsInner_self, hsInner_dyads, Complex.re_sum]
  --> ⊢ ∑ i ∈ s, ⟪(dyads s v b) (b i), v i⟫.re = ∑ i ∈ s, ‖v i‖ ^ 2
  exact sum_congr rfl fun i hi => by rw [h.dyads_self hi, re_inner_self]

theorem hsLe (v : ι → H) : HSLe (dyads s v b) √(∑ i ∈ s, ‖v i‖ ^ 2) :=
  isHS_dyads.hsLe_sqrt h.hsNorm_sq.le

/-- The determinant of a diagonal operator. -/
theorem fredholmDet_eq (c : ι → ℂ) :
    fredholmDet (1 + dyads s (fun i => c i • b i) b) = ∏ i ∈ s, (1 + c i) := by
  rw [dyads, ← sum_coe_sort, fredholmDet_one_add_sum_ketBra, ← prod_coe_sort, ← Matrix.det_diagonal]
  --> ⊢ (1 + Matrix.of fun a b_1 => ⟪b ↑a, c ↑b_1 • b ↑b_1⟫).det = (Matrix.diagonal fun i => 1 + c ↑i).det
  congr 1 with i j
  --> i j : ↥s
  --> ⊢ (1 + Matrix.of fun a b_1 => ⟪b ↑a, c ↑b_1 • b ↑b_1⟫) i j = Matrix.diagonal (fun i => 1 + c ↑i) i j
  by_cases e : i = j <;> simp [h _ i.2 _ j.2, h.norm_eq, e]

/-- Pythagoras' theorem for the Hilbert-Schmidt norm. -/
theorem hsNorm_rest_sq (hA : IsHS A) :
    hsNorm (A * (1 - dyads s b b)) ^ 2 = hsNorm A ^ 2 - ∑ i ∈ s, ‖A (b i)‖ ^ 2 := by
  rw [mul_one_sub, mul_dyads, hA.hsNorm_sub_sq isHS_dyads, hsInner_dyads, h.hsNorm_sq]
  --> ⊢ hsNorm A ^ 2 - 2 * (∑ i ∈ s, ⟪A (b i), A (b i)⟫).re + ∑ i ∈ s, ‖A (b i)‖ ^ 2 = …
  simp only [Complex.re_sum, re_inner_self]
  --> ⊢ hsNorm A ^ 2 - 2 * ∑ x ∈ s, ‖A (b x)‖ ^ 2 + ∑ x ∈ s, ‖A (b x)‖ ^ 2 = hsNorm A ^ 2 - ∑ x ∈ s, ‖A (b x)‖ ^ 2
  ring

variable {c : ι → ℝ} (hA : star A = A)
  (hc : ‖A * dyads s b b - dyads s (fun i => (c i : ℂ) • b i) b‖ ≤ a)
include hA hc

/-- A form nearly splits into its values on approximate eigenvectors, and on the rest. -/
theorem abs_form_sub_le (x : H) :
    letI y := x - dyads s b b x
    |(⟪x, A x⟫).re - ∑ i ∈ s, c i * ‖⟪b i, x⟫‖ ^ 2 - (⟪y, A y⟫).re| ≤ 2 * a * ‖x‖ ^ 2 := by
  have miss := ContinuousLinearMap.le_of_opNorm_le _ hc x
  --> miss : ‖(A * dyads s b b - dyads s (fun i => ↑(c i) • b i) b) x‖ ≤ a * ‖x‖
  rw [sub_apply, mul_apply_eq_comp] at miss
  --> miss : ‖A ((dyads s b b) x) - (dyads s (fun i => ↑(c i) • b i) b) x‖ ≤ a * ‖x‖
  have apart : ⟪x - dyads s b b x, dyads s (fun i => (c i : ℂ) • b i) b x⟫ = 0 :=
    (inner_dyads ..).trans <| sum_eq_zero fun i hi => by
      --> i : ι;  hi : i ∈ s  ⊢ ⟪b i, x⟫ * ⟪x - (dyads s b b) x, ↑(c i) • b i⟫ = 0
      rw [inner_smul_right, inner_eq_zero_symm.1 (h.inner_rest x hi), mul_zero, mul_zero]
  have symm : (⟪dyads s b b x, A x⟫).re = (⟪x, A (dyads s b b x)⟫).re := by
    rw [← inner_conj_symm, ← inner_star_apply, hA, Complex.conj_re]
  refine le_of_eq_of_le (congrArg _ ?_) (((Complex.abs_re_le_norm _).trans
    ((norm_inner_le_norm ..).trans (mul_le_mul (norm_add_le_of_le le_rfl (h.norm_rest_le x)) miss
      (norm_nonneg _) (add_nonneg (norm_nonneg x) (norm_nonneg x))))).trans_eq (by ring))
  --> ⊢ … = ⟪x + (x - (dyads s b b) x), A ((dyads s b b) x) - (dyads s (fun i => ↑(c i) • b i) b) x⟫.re
  simp only [inner_add_left, inner_sub_right, apart, map_sub, ← re_inner_dyads]
  --> ⊢ ⟪x, A x⟫.re - ⟪x, …⟫.re - (⟪x - (dyads s b b) x, A x⟫ - ⟪x - (dyads s b b) x, A ((dyads s b b) x)⟫).re = (⟪x, A ((dyads s b b) x)⟫ + ⟪x - (dyads s b b) x, A ((dyads s b b) x)⟫ - (⟪x, (dyads s (fun i => ↑(c i) • b i) b) x⟫ + 0)).re
  simp only [inner_sub_left, Complex.add_re, Complex.sub_re, symm, Complex.zero_re]
  --> ⊢ … - (⟪x, A x⟫.re - ⟪x, A ((dyads s b b) x)⟫.re - (⟪x, A ((dyads s b b) x)⟫.re - ⟪(dyads s b b) x, A ((dyads s b b) x)⟫.re)) = ⟪x, A ((dyads s b b) x)⟫.re + (⟪x, A ((dyads s b b) x)⟫.re - ⟪(dyads s b b) x, A ((dyads s b b) x)⟫.re) - (….re + 0)
  ring

/-- With some eigenvectors removed, a form is bounded by the other eigenvalues and by the rest. -/
theorem form_sub_le (ht : t ⊆ s) (hr : ∀ i ∈ s \ t, c i ≤ r)
    (rest : ∀ x, (⟪x, A x⟫).re - ∑ i ∈ s, c i * ‖⟪b i, x⟫‖ ^ 2 ≤ r * ‖x‖ ^ 2) (h₀ : 0 ≤ r) (x : H) :
    (⟪x, A x⟫).re - ∑ i ∈ t, c i * ‖⟪b i, x⟫‖ ^ 2 ≤ (r + 2 * a) * ‖x‖ ^ 2 := by
  have others : ∑ i ∈ s \ t, c i * ‖⟪b i, x⟫‖ ^ 2 ≤ r * ∑ i ∈ s, ‖⟪b i, x⟫‖ ^ 2 := by
    grw [sum_le_sum fun i hi => mul_le_mul_of_nonneg_right (hr i hi) (sq_nonneg _), mul_sum]
    --> ⊢ ∑ i ∈ s \ t, r * ‖⟪b i, x⟫‖ ^ 2 ≤ ∑ i ∈ s, r * ‖⟪b i, x⟫‖ ^ 2
    exact sum_le_sum_of_subset_of_nonneg sdiff_subset fun _ _ _ => by positivity
  replace rest := rest (x - dyads s b b x)
  --> rest : ⟪x - (dyads s b b) x, A (x - (dyads s b b) x)⟫.re - ∑ i ∈ s, c i * ‖⟪b i, x - (dyads s b b) x⟫‖ ^ 2 ≤ r * ‖x - (dyads s b b) x‖ ^ 2
  rw [sum_eq_zero fun i hi => by simp [h.inner_rest x hi], h.norm_sub_sq] at rest
  --> rest : ⟪x - (dyads s b b) x, A (x - (dyads s b b) x)⟫.re - 0 ≤ r * (‖x‖ ^ 2 - ∑ i ∈ s, ‖⟪b i, x⟫‖ ^ 2)
  rw [sum_sdiff_eq_sub ht] at others
  --> others : ∑ x_1 ∈ s, c x_1 * ‖⟪b x_1, x⟫‖ ^ 2 - ∑ x_1 ∈ t, c x_1 * ‖⟪b x_1, x⟫‖ ^ 2 ≤ r * ∑ i ∈ s, ‖⟪b i, x⟫‖ ^ 2
  linarith [abs_le.1 (h.abs_form_sub_le hA hc x)]

end OrthonormalOn

end Dyads

/-! ### Block diagonal matrices -/

variable {n : ι → ℕ} {b : ι → ℕ → H} {M N : ι → ℕ → ℕ → ℂ} {k l : ι}

/-- The indices of a matrix whose blocks `k ∈ s` have the sizes `n k`. -/
def slots (s : Finset ι) (n : ι → ℕ) : Finset (Σ _ : ι, ℕ) := s.sigma fun k => range (n k)

/-- The operator that has the matrix `M k` between the vectors `b k i`, for each `k ∈ s`. -/
noncomputable def blockOp (s : Finset ι) (n : ι → ℕ) (b : ι → ℕ → H) (M : ι → ℕ → ℕ → ℂ) :
    H →L[ℂ] H :=
  dyads (slots s n) (fun p => ∑ i ∈ range (n p.1), M p.1 i p.2 • b p.1 i) fun p => b p.1 p.2

/-- The projection onto the vectors of all the blocks. -/
noncomputable def blockProj (s : Finset ι) (n : ι → ℕ) (b : ι → ℕ → H) : H →L[ℂ] H :=
  dyads (slots s n) (fun p => b p.1 p.2) fun p => b p.1 p.2

/-- The vectors of all the blocks are orthonormal. -/
def AreBlocks [DecidableEq ι] (s : Finset ι) (n : ι → ℕ) (b : ι → ℕ → H) : Prop :=
  OrthonormalOn (slots s n) fun p => b p.1 p.2

theorem blockOp_add : blockOp s n b M + blockOp s n b N = blockOp s n b (M + N) := by
  simp only [blockOp, dyads_add, Pi.add_apply, add_smul, sum_add_distrib]

theorem blockOp_sub : blockOp s n b M - blockOp s n b N = blockOp s n b (M - N) := by
  rw [sub_eq_iff_eq_add, blockOp_add, sub_add_cancel]

/-- The sesquilinear form of a block matrix. -/
theorem inner_blockOp (x y : H) :
    ⟪x, blockOp s n b M y⟫ =
      ∑ k ∈ s, ∑ i ∈ range (n k), ∑ j ∈ range (n k), M k i j * (⟪x, b k i⟫ * ⟪b k j, y⟫) := by
  rw [blockOp, inner_dyads, slots, sum_sigma]
  --> ⊢ ∑ a ∈ s, ∑ s ∈ range (n a), ⟪b ⟨a, s⟩.fst ⟨a, s⟩.snd, y⟫ * ⟪x, ∑ i ∈ range (n ⟨a, s⟩.fst), M ⟨a, s⟩.fst i ⟨a, s⟩.snd • b ⟨a, s⟩.fst i⟫ = …
  simp only [inner_sum, inner_smul_right, mul_sum]
  --> ⊢ ∑ x_1 ∈ s, ∑ x_2 ∈ range (n x_1), ∑ i ∈ range (n x_1), ⟪b x_1 x_2, y⟫ * (M x_1 i x_2 * ⟪x, b x_1 i⟫) = …
  exact sum_congr rfl fun _ _ => sum_comm.trans (by congr! 2; /-> x✝³ : ι;  x✝² : x✝³ ∈ s;  x✝¹ : ℕ;  a✝¹ : x✝¹ ∈ range (n x✝³);  x✝ : ℕ;  a✝ : x✝ ∈ range (n x✝³)  ⊢ ⟪b x✝³ x✝, y⟫ * (M x✝³ x✝¹ x✝ * ⟪x, b x✝³ x✝¹⟫) = M x✝³ x✝¹ x✝ * (⟪x, b x✝³ x✝¹⟫ * ⟪b x✝³ x✝, y⟫) -/ ring)

/-- The adjoint has the conjugate transposed blocks. -/
theorem star_blockOp [CompleteSpace H] :
    star (blockOp s n b M) = blockOp s n b fun k i j => conj (M k j i) := by
  refine ContinuousLinearMap.ext fun y => ext_inner_left ℂ fun x => ?_
  --> y x : H
  --> ⊢ ⟪x, (star (blockOp s n b M)) y⟫ = ⟪x, (blockOp s n b fun k i j => (starRingEnd ℂ) (M k j i)) y⟫
  rw [inner_star_apply, ← inner_conj_symm, inner_blockOp, inner_blockOp]
  --> ⊢ (starRingEnd ℂ) (∑ k ∈ s, ∑ i ∈ range (n k), ∑ j ∈ range (n k), M k i j * (⟪y, b k i⟫ * ⟪b k j, x⟫)) = ∑ k ∈ s, ∑ i ∈ range (n k), ∑ j ∈ range (n k), (starRingEnd ℂ) (M k j i) * (⟪x, b k i⟫ * ⟪b k j, y⟫)
  simp only [map_sum, map_mul, inner_conj_symm, mul_comm ⟪_, y⟫]
  --> ⊢ ∑ x_1 ∈ s, ∑ x_2 ∈ range (n x_1), ∑ x_3 ∈ range (n x_1), (starRingEnd ℂ) (M x_1 x_2 x_3) * (⟪x, b x_1 x_3⟫ * ⟪b x_1 x_2, y⟫) = …
  exact sum_congr rfl fun _ _ => sum_comm

namespace AreBlocks

variable [DecidableEq ι] (h : AreBlocks s n b)
include h

theorem block (hk : k ∈ s) : OrthonormalOn (range (n k)) (b k) := fun i hi j hj => by
  --> ⊢ ⟪b k i, b k j⟫ = if i = j then 1 else 0
  simpa using h ⟨k, i⟩ (mem_sigma.2 ⟨hk, hi⟩) ⟨k, j⟩ (mem_sigma.2 ⟨hk, hj⟩)

theorem inner_eq_zero (hk : k ∈ s) (hl : l ∈ s) (hkl : k ≠ l) (c d : ℕ → ℂ) :
    ⟪∑ i ∈ range (n k), c i • b k i, ∑ j ∈ range (n l), d j • b l j⟫ = 0 := by
  refine (sum_inner ..).trans <|
    sum_eq_zero fun i hi => (inner_sum ..).trans <| sum_eq_zero fun j hj => ?_
  --> i : ℕ;  hi : i ∈ range (n k);  j : ℕ;  hj : j ∈ range (n l)  ⊢ ⟪c i • b k i, d j • b l j⟫ = 0
  rw [inner_smul_left, inner_smul_right,
    h ⟨k, i⟩ (mem_sigma.2 ⟨hk, hi⟩) ⟨l, j⟩ (mem_sigma.2 ⟨hl, hj⟩)]
  --> ⊢ (starRingEnd ℂ) (c i) * (d j * if ⟨k, i⟩ = ⟨l, j⟩ then 1 else 0) = 0
  simp [hkl]

theorem dyads_sum (hk : k ∈ s) (v : (Σ _ : ι, ℕ) → H) (c : ℕ → ℂ) :
    dyads (slots s n) v (fun p => b p.1 p.2) (∑ j ∈ range (n k), c j • b k j) =
      ∑ j ∈ range (n k), c j • v ⟨k, j⟩ :=
  (map_sum ..).trans <| sum_congr rfl fun j hj =>
    (map_smul ..).trans <| congrArg (c j • ·) (h.dyads_self (i := ⟨k, j⟩) (mem_sigma.2 ⟨hk, hj⟩))

theorem blockOp_sum (hk : k ∈ s) (c : ℕ → ℂ) :
    blockOp s n b M (∑ j ∈ range (n k), c j • b k j) =
      ∑ i ∈ range (n k), (∑ j ∈ range (n k), M k i j * c j) • b k i := by
  simp only [blockOp, h.dyads_sum hk, smul_sum, sum_smul, smul_smul, mul_comm]
  --> ⊢ ∑ x ∈ range (n k), ∑ x_1 ∈ range (n k), (M k x_1 x * c x) • b k x_1 = ∑ x ∈ range (n k), ∑ i ∈ range (n k), (M k x i * c i) • b k x
  exact sum_comm

theorem blockOp_mul :
    blockOp s n b M * blockOp s n b N =
      blockOp s n b fun k i j => ∑ l ∈ range (n k), M k i l * N k l j :=
  (mul_dyads _).trans (dyads_congr fun _ hp => h.blockOp_sum (mem_sigma.1 hp).1 _)

/-- A block diagonal matrix is bounded by the largest Frobenius norm of a block. -/
theorem re_inner_le (hM : ∀ k ∈ s, ∑ i ∈ range (n k), ∑ j ∈ range (n k), ‖M k i j‖ ^ 2 ≤ a)
    (x : H) : (⟪x, blockOp s n b M x⟫).re ≤ √a * ‖x‖ ^ 2 := by
  grw [← sub_nonneg.1 ((sq_nonneg _).trans_eq (h.norm_sub_sq x)), slots, sum_sigma, mul_sum,
    inner_blockOp, Complex.re_sum]
  --> ⊢ ∑ i ∈ s, (∑ i_1 ∈ range (n i), ∑ j ∈ range (n i), M i i_1 j * (⟪x, b i i_1⟫ * ⟪b i j, x⟫)).re ≤ ∑ i ∈ s, √a * ∑ s ∈ range (n i), ‖⟪b ⟨i, s⟩.fst ⟨i, s⟩.snd, x⟫‖ ^ 2
  refine sum_le_sum fun k hk => ?_
  --> k : ι;  hk : k ∈ s
  --> ⊢ (∑ i ∈ range (n k), ∑ j ∈ range (n k), M k i j * (⟪x, b k i⟫ * ⟪b k j, x⟫)).re ≤ √a * ∑ s ∈ range (n k), ‖⟪b ⟨k, s⟩.fst ⟨k, s⟩.snd, x⟫‖ ^ 2
  grw [← hM k hk, ← sum_product', Complex.re_le_norm, norm_sum_le]
  --> ⊢ ∑ i ∈ range (n k) ×ˢ range (n k), ‖M k i.1 i.2 * (⟪x, b k i.1⟫ * ⟪b k i.2, x⟫)‖ ≤ √(∑ i ∈ range (n k), ∑ j ∈ range (n k), ‖M k i j‖ ^ 2) * …
  simp only [norm_mul, norm_inner_symm x]
  --> ⊢ ∑ x_1 ∈ range (n k) ×ˢ range (n k), ‖M k x_1.1 x_1.2‖ * (‖⟪b k x_1.1, x⟫‖ * ‖⟪b k x_1.2, x⟫‖) ≤ … * ∑ x_1 ∈ range (n k), ‖⟪b k x_1, x⟫‖ ^ 2
  refine (Real.sum_mul_le_sqrt_mul_sqrt ..).trans_eq ?_
  --> ⊢ √(∑ i ∈ range (n k) ×ˢ range (n k), ‖M k i.1 i.2‖ ^ 2) * √(∑ i ∈ range (n k) ×ˢ range (n k), (‖⟪b k i.1, x⟫‖ * ‖⟪b k i.2, x⟫‖) ^ 2) = …
  simp only [sum_product, mul_pow, ← sum_mul_sum]
  --> ⊢ √(∑ x ∈ range (n k), ∑ x_1 ∈ range (n k), ‖M k x x_1‖ ^ 2) * √((∑ i ∈ range (n k), ‖⟪b k i, x⟫‖ ^ 2) * ∑ j ∈ range (n k), ‖⟪b k j, x⟫‖ ^ 2) = …
  rw [Real.sqrt_mul_self (by positivity)]

variable [CompleteSpace H]

/-- The Hilbert-Schmidt norm is the Frobenius norm of the blocks. -/
theorem hsNorm_blockOp_sq :
    hsNorm (blockOp s n b M) ^ 2 =
      ∑ k ∈ s, ∑ i ∈ range (n k), ∑ j ∈ range (n k), ‖M k i j‖ ^ 2 := by
  rw [blockOp, h.hsNorm_sq, slots, sum_sigma]
  --> ⊢ ∑ a ∈ s, ∑ s ∈ range (n a), ‖∑ i ∈ range (n ⟨a, s⟩.fst), M ⟨a, s⟩.fst i ⟨a, s⟩.snd • b ⟨a, s⟩.fst i‖ ^ 2 = …
  exact sum_congr rfl fun k hk =>
    (sum_congr rfl fun _ _ => (h.block hk).norm_sum_sq _).trans sum_comm

/-- The trace is that of the blocks. -/
theorem traceNear_blockOp :
    TraceNear (blockOp s n b M) (∑ k ∈ s, ∑ i ∈ range (n k), (M k i i).re) 0 := by
  rw [sum_sigma', ← sum_congr rfl fun p hp =>
    congrArg Complex.re ((h.block (mem_sigma.1 hp).1).inner_sum (M p.1 · p.2) (mem_sigma.1 hp).2)]
  --> ⊢ TraceNear (blockOp s n b M) (∑ p ∈ s.sigma fun k => range (n k), ⟪b p.fst p.snd, ∑ j ∈ range (n p.fst), M p.fst j p.snd • b p.fst j⟫.re) 0
  exact traceNear_dyads

/-- A matrix with small entries has a small norm and trace. -/
theorem isSlight_blockOp (ha : 0 ≤ a) (hM : ∀ k ∈ s, ∀ i < n k, ∀ j < n k, ‖M k i j‖ ≤ a) :
    IsSlight (blockOp s n b M) (√(∑ k ∈ s, (n k : ℝ) ^ 2) * a) ((∑ k ∈ s, (n k : ℝ)) * a) := by
  simp only [← mem_range] at hM
  --> hM : ∀ k ∈ s, ∀ i ∈ range (n k), ∀ j ∈ range (n k), ‖M k i j‖ ≤ a
  obtain ⟨hT, e⟩ := h.traceNear_blockOp (M := M)
  --> hT : IsTraceClass (blockOp s n b M)
  --> e : |(trace (blockOp s n b M)).re - ∑ k ∈ s, ∑ i ∈ range (n k), (M k i i).re| ≤ 0
  refine ⟨⟨isHS_dyads, le_of_sq_le_sq ?_ (by positivity)⟩, hT, ?_⟩
  --> ⊢ hsNorm (blockOp s n b M) ^ 2 ≤ (√(∑ k ∈ s, ↑(n k) ^ 2) * a) ^ 2
  · rw [h.hsNorm_blockOp_sq, mul_pow, Real.sq_sqrt (by positivity), sum_mul]
    --> ⊢ ∑ k ∈ s, ∑ i ∈ range (n k), ∑ j ∈ range (n k), ‖M k i j‖ ^ 2 ≤ ∑ i ∈ s, ↑(n i) ^ 2 * a ^ 2
    exact sum_le_sum fun k hk => (sum_le_sum fun i hi => sum_le_sum fun j hj =>
      pow_le_pow_left₀ (norm_nonneg _) (hM k hk i hi j hj) 2).trans_eq (by simp [sq, mul_assoc])
  --> ⊢ |(trace (blockOp s n b M)).re - 0| ≤ (∑ k ∈ s, ↑(n k)) * a
  · rw [sub_zero, eq_of_abs_sub_nonpos e, sum_mul, ← Real.norm_eq_abs]
    --> ⊢ ‖∑ k ∈ s, ∑ i ∈ range (n k), (M k i i).re‖ ≤ ∑ i ∈ s, ↑(n i) * a
    exact norm_sum_le_of_le _ fun k hk => (norm_sum_le_of_le _ fun i hi =>
      (Complex.abs_re_le_norm _).trans (hM k hk i hi i hi)).trans_eq (by simp)

-- Left out here: 69 repetitive declarations (exists_norm_det_eq_prod, sum_norm_inner_mul_le, Dominate, …, norm_frameMoment_sub_mul_le).
end AreBlocks
end Jellium.Math
end Jellium.Math.Operator.Dyads
section Jellium.Math.Operator.Fischer
open Real Finset Numerics
open scoped Shortcuts ComplexInnerProductSpace ComplexConjugate
namespace Jellium.Math
variable {H ι : Type*} [NormedAddCommGroup H] [InnerProductSpace ℂ H] {G S : H →L[ℂ] H}
  {s : Finset ι} {e r : ι → H} {ε Λ ℓ μ θ : ℝ}

/-- The quadratic form of a real matrix. -/
def formOn (s : Finset ι) (M : ι → ι → ℝ) (x : ι → ℝ) : ℝ := ∑ i ∈ s, ∑ j ∈ s, x i * M i j * x j

/-- If a real matrix has each element of `S` within `ε`, then on normalised coefficients it has the
quadratic form within `ε` times the dimension. -/
theorem abs_form_sub_formOn_le {M : ι → ι → ℝ} (h : ∀ i ∈ s, ∀ j ∈ s, ‖⟪e i, S (e j)⟫ - M i j‖ ≤ ε)
    (c : ι → ℂ) :
    |⟪∑ i ∈ s, c i • e i, S (∑ i ∈ s, c i • e i)⟫.re -
        (formOn s M (c · |>.re) + formOn s M (c · |>.im))| ≤
      ε * #s * ∑ i ∈ s, ‖c i‖ ^ 2 := by
  rw [sum_inner]
  --> ⊢ |(∑ i ∈ s, ⟪c i • e i, S (∑ i ∈ s, c i • e i)⟫).re - …| ≤ ε * ↑(#s) * ∑ i ∈ s, ‖c i‖ ^ 2
  simp only [formOn, map_sum, inner_sum, Complex.re_sum, ← sum_add_distrib, ← sum_sub_distrib]
  --> ⊢ |∑ x ∈ s, ∑ x_1 ∈ s, (⟪c x • e x, S (c x_1 • e x_1)⟫.re - ((c x).re * M x x_1 * (c x_1).re + (c x).im * M x x_1 * (c x_1).im))| ≤ ε * ↑(#s) * ∑ i ∈ s, ‖c i‖ ^ 2
  refine (norm_sum_le_of_le (E := ℝ) s fun i hi =>
    norm_sum_le_of_le s fun j hj => (?_ : _ ≤ ε / 2 * (‖c i‖ ^ 2 + ‖c j‖ ^ 2))).trans_eq ?_
  --> i : ι;  hi : i ∈ s;  j : ι;  hj : j ∈ s
  --> ⊢ ‖⟪c i • e i, S (c j • e j)⟫.re - ((c i).re * M i j * (c j).re + (c i).im * M i j * (c j).im)‖ ≤ ε / 2 * (‖c i‖ ^ 2 + ‖c j‖ ^ 2)
  · have ε₀ := (norm_nonneg _).trans (h i hi j hj)
    --> ε₀ : 0 ≤ ε
    refine le_of_eq_of_le (b := |(conj (c i) * c j * (⟪e i, S (e j)⟫ - M i j)).re|)
      (congrArg abs (by simp [inner_smul_left, inner_smul_right]; ring)) ?_
    --> ⊢ |((starRingEnd ℂ) (c i) * c j * (⟪e i, S (e j)⟫ - ↑(M i j))).re| ≤ ε / 2 * (‖c i‖ ^ 2 + ‖c j‖ ^ 2)
    grw [Complex.abs_re_le_norm, norm_mul, norm_mul, h i hi j hj, Complex.norm_conj]
    --> ⊢ ‖c i‖ * ‖c j‖ * ε ≤ ε / 2 * (‖c i‖ ^ 2 + ‖c j‖ ^ 2)
    linear_combination ε / 2 * two_mul_le_add_sq ‖c i‖ ‖c j‖
  --> ⊢ ∑ b ∈ s, ∑ b_1 ∈ s, ε / 2 * (‖c b‖ ^ 2 + ‖c b_1‖ ^ 2) = ε * ↑(#s) * ∑ i ∈ s, ‖c i‖ ^ 2
  · simp only [← mul_sum, sum_add_distrib, sum_const, nsmul_eq_mul]; /-> ⊢ ε / 2 * (↑(#s) * ∑ x ∈ s, ‖c x‖ ^ 2 + ↑(#s) * ∑ x ∈ s, ‖c x‖ ^ 2) = ε * ↑(#s) * ∑ x ∈ s, ‖c x‖ ^ 2 -/ ring

variable [DecidableEq ι]

/-- The determinant of a matrix that is triangular for some ranking of its indices. Two indices may
have the same rank, if both entries between them vanish. -/
theorem det_eq_prod_of_rank [Fintype ι] {M : Matrix ι ι ℂ} (ρ : ι → ℕ)
    (h : ∀ i j, i ≠ j → ρ j ≤ ρ i → M i j = 0) : M.det = ∏ i, M i i := by
  rw [Matrix.det_apply, Fintype.sum_eq_single 1 fun σ hσ => ?_]
  --> ⊢ Equiv.Perm.sign 1 • ∏ i, M (1 i) i = ∏ i, M i i
  · simp
  --> σ : Equiv.Perm ι;  hσ : σ ≠ 1  ⊢ Equiv.Perm.sign σ • ∏ i, M (σ i) i = 0
  obtain ⟨i, ne, le⟩ : ∃ i, σ i ≠ i ∧ ρ i ≤ ρ (σ i) := by
    by_contra! lt
    --> lt : ∀ (i : ι), σ i ≠ i → ρ (σ i) < ρ i  ⊢ False
    obtain ⟨i, hi⟩ := not_forall.1 (mt Equiv.ext hσ)
    --> i : ι;  hi : ¬σ i = 1 i
    exact (sum_lt_sum (fun j _ => (eq_or_ne (σ j) j).elim (congrArg ρ · |>.le) (lt j · |>.le))
      ⟨i, mem_univ i, lt i hi⟩).ne (Equiv.sum_comp σ ρ)
  exact smul_eq_zero_of_right _ (prod_eq_zero (mem_univ i) (h _ _ ne le))

/-- Between some orthonormal vectors, `S` has within `ε` the matrix with the blocks `M k`. -/
structure HasBlocks (S : H →L[ℂ] H) (s : Finset ι) (n : ι → ℕ) (b : ι → ℕ → H)
    (M : ι → ℕ → ℕ → ℝ) (ε : ℝ) : Prop where
  basis : AreBlocks s n b
  near : ∀ k ∈ s, ∀ l ∈ s, ∀ i < n k, ∀ j < n l,
    ‖⟪b k i, S (b l j)⟫ - (if k = l then M k i j else 0 : ℝ)‖ ≤ ε

variable [CompleteSpace H]

/-- **Fischer's inequality.** It is sharpest if the `r i` come from the `e i` by Gram and Schmidt's
process for the form of `1 + G`. -/
theorem Dominate.fischer (h : Dominate G G (1 + G))
    (hG : IsTraceClass G) (he : OrthonormalOn s e) (ρ : ι → ℕ) {a : ι → ℝ}
    (triangle : ∀ i ∈ s, ∀ j ∈ s, ρ j ≤ ρ i → ⟪e i, r j⟫ = if i = j then (exp (a j) : ℂ) else 0)
    (le : (trace G).re +
      ∑ i ∈ s, (⟪r i, (1 + G) (r i)⟫.re - ⟪e i, (1 + G) (e i)⟫.re - 2 * a i) ≤ Λ) :
    Shrinks (1 + G) Λ := by
  have finite (v) := (traceNear_dyads (s := s) (b := e) (v := v)).1
  -- We change variables from `e` to `r`. That map is triangular, so its determinant is the product
  -- of the `exp (a i)`.
  --> finite : ∀ (v : ι → H), IsTraceClass (dyads s v e)
  refine h.shrinks (β := ∑ i ∈ s, a i) hG (HasDet.one.add (finite (r - e))) ?_ (le.trans_eq' ?_)
  --> ⊢ ‖fredholmDet (1 + dyads s (r - e) e)‖ = rexp (∑ i ∈ s, a i)
  · have entry (i j : s) :
        (1 + .of fun i j : s => ⟪e i, (r - e) j⟫ : Matrix ..) i j = ⟪e i, r j⟫ := by
      simp [Matrix.one_apply, he _ i.2 _ j.2]
    rw [dyads, ← sum_coe_sort, fredholmDet_one_add_sum_ketBra,
      det_eq_prod_of_rank (ρ ·.1) fun i j ne le => by
        --> i j : ↥s;  ne : i ≠ j;  le : ρ ↑j ≤ ρ ↑i  ⊢ (1 + Matrix.of fun a b => ⟪e ↑a, (r - e) ↑b⟫) i j = 0
        simp only [entry, triangle _ i.2 _ j.2 le, Subtype.val_inj, ite_eq_right ne],
      norm_prod, exp_sum, ← prod_coe_sort s]
    --> ⊢ ∏ b, ‖(1 + Matrix.of fun a b => ⟪e ↑a, (r - e) ↑b⟫) b b‖ = ∏ i, rexp (a ↑i)
    exact prod_congr rfl fun i _ => by rw [entry, triangle _ i.2 _ i.2 le_rfl]; /-> i : ↥s;  x✝ : i ∈ univ  ⊢ ‖if ↑i = ↑i then ↑(rexp (a ↑i)) else 0‖ = rexp (a ↑i) -/ simp
  -- It differs from 1 by a finite rank, so it changes only finitely many terms of the trace.
  --> ⊢ (trace G).re + ∑ i ∈ s, (⟪r i, (1 + G) (r i)⟫.re - ⟪e i, (1 + G) (e i)⟫.re - 2 * a i) = (trace (star (1 + dyads s (r - e) e) * ((1 + G) * (1 + dyads s (r - e) e)) - 1)).re - 2 * ∑ i ∈ s, a i
  have expand {R : Type _} [Ring R] [StarRing R] (k g : R) :
      star (1 + k) * ((1 + g) * (1 + k)) - 1 =
        g + ((1 + g) * k + star (star ((1 + g) * (1 + k)) * k)) := by
    rw [star_mul, star_star, star_add, star_one]; /-> ⊢ (1 + star k) * ((1 + g) * (1 + k)) - 1 = g + ((1 + g) * k + star k * ((1 + g) * (1 + k))) -/ noncomm_ring
  rw [expand (dyads ..), mul_dyads, mul_dyads, hG.trace_add ((finite _).add (finite _).star),
    (finite _).trace_add (finite _).star, trace_star, trace_dyads, trace_dyads, Complex.add_re,
    add_sub_assoc, map_sum, ← sum_add_distrib, Complex.re_sum, mul_sum, ← sum_sub_distrib]
  --> expand : ∀ {R : Type u_1} [inst : Ring R] [inst_1 : StarRing R] (k g : R), …
  --> ⊢ … = (trace G).re + ∑ x ∈ s, ((⟪e x, (1 + G) ((r - e) x)⟫ + (starRingEnd ℂ) ⟪e x, (star ((1 + G) * (1 + dyads s (r - e) e))) ((r - e) x)⟫).re - 2 * a x)
  refine congrArg _ (sum_congr rfl fun i hi => ?_)
  --> i : ι;  hi : i ∈ s
  --> ⊢ … - 2 * a i = (⟪e i, (1 + G) ((r - e) i)⟫ + (starRingEnd ℂ) ⟪e i, … ((r - e) i)⟫).re - 2 * a i
  generalize 1 + G = S
  --> S : H →L[ℂ] H
  --> ⊢ ⟪r i, S (r i)⟫.re - ⟪e i, S (e i)⟫.re - 2 * a i = (⟪e i, S ((r - e) i)⟫ + (starRingEnd ℂ) ⟪e i, (star (S * (1 + dyads s (r - e) e))) ((r - e) i)⟫).re - 2 * a i
  rw [inner_star_apply, inner_conj_symm, mul_apply_eq_comp, add_apply, he.dyads_self hi]
  --> ⊢ … = (⟪e i, S ((r - e) i)⟫ + ⟪(r - e) i, S (1 (e i) + (r - e) i)⟫).re - 2 * a i
  simp [inner_sub_left]

theorem formOn_sub_diagonal (n : ℕ) (M : ℕ → ℕ → ℝ) (θ : ℝ) (c : ℕ → ℝ) :
    formOn (range n) (fun i j => M i j - if i = j then θ else 0) c =
      formOn (range n) M c - θ * ∑ i ∈ range n, c i ^ 2 := by
  simp +contextual [formOn, mul_sub, sub_mul, mul_sum, sq, mul_comm _ θ, mul_assoc, -mem_range]

namespace HasBlocks

variable {n : ι → ℕ} {b : ι → ℕ → H} {M : ι → ℕ → ℕ → ℝ} (h : HasBlocks (1 + G) s n b M ε)
include h

/-- The determinant, from triangular matrices `x k` whose diagonals are `exp (a k)`. -/
theorem shrinks (hD : Dominate G G (1 + G)) (hG : IsTraceClass G) {x : ι → ℕ → ℕ → ℝ}
    {a : ι → ℕ → ℝ} (diagonal : ∀ k j, x k j j = exp (a k j))
    (le : (trace G).re + ∑ k ∈ s, ∑ j ∈ range (n k), (formOn (range (j + 1)) (M k) (x k j) -
      M k j j - 2 * a k j + ε * (1 + (j + 1) * ∑ i ∈ range (j + 1), x k j i ^ 2)) ≤ Λ) :
    Shrinks (1 + G) Λ := by
  refine hD.fischer (r := fun p => ∑ i ∈ range (p.2 + 1), (x p.1 p.2 i : ℂ) • b p.1 i)
    (a := fun p => a p.1 p.2) hG h.basis (·.2) (fun ⟨k, i⟩ hp ⟨l, j⟩ hq le => ?_) (le.trans' ?_)
  --> x✝¹ x✝ : (_ : ι) × ℕ;  k : ι;  i : ℕ;  hp : ⟨k, i⟩ ∈ slots s n;  l : ι;  j : ℕ
  --> hq : ⟨l, j⟩ ∈ slots s n;  le : ⟨l, j⟩.snd ≤ ⟨k, i⟩.snd
  --> ⊢ ⟪b ⟨k, i⟩.fst ⟨k, i⟩.snd, ∑ i ∈ range (⟨l, j⟩.snd + 1), ↑(x ⟨l, j⟩.fst ⟨l, j⟩.snd i) • b ⟨l, j⟩.fst i⟫ = if ⟨k, i⟩ = ⟨l, j⟩ then ↑(rexp (a ⟨l, j⟩.fst ⟨l, j⟩.snd)) else 0
  · have ⟨hl, hj⟩ := mem_sigma.1 hq
    --> hl : ⟨l, j⟩.fst ∈ s;  hj : ⟨l, j⟩.snd ∈ range (n ⟨l, j⟩.fst)
    rw [inner_sum, sum_range_succ, sum_eq_zero fun m hm => ?_, inner_smul_right, h.basis _ hp _ hq]
    --> ⊢ (0 + ↑(x ⟨l, j⟩.fst ⟨l, j⟩.snd ⟨l, j⟩.snd) * if ⟨k, i⟩ = ⟨l, j⟩ then 1 else 0) = …
    · simp only [diagonal, zero_add, mul_boole]
    --> m : ℕ;  hm : m ∈ range ⟨l, j⟩.snd
    --> ⊢ ⟪b ⟨k, i⟩.fst ⟨k, i⟩.snd, ↑(x ⟨l, j⟩.fst ⟨l, j⟩.snd m) • b ⟨l, j⟩.fst m⟫ = 0
    simp only [mem_range] at hj hm le
    --> le : j ≤ i;  hj : j < n l;  hm : m < j
    rw [inner_smul_right, h.basis _ hp ⟨l, m⟩ (mem_sigma.2 ⟨hl, mem_range.2 (hm.trans hj)⟩),
      ite_eq_right (by simp [(hm.trans_le le).ne']), mul_zero]
  --> ⊢ (trace G).re + ∑ i ∈ slots s n, (⟪∑ i_1 ∈ range (i.snd + 1), ↑(x i.fst i.snd i_1) • b i.fst i_1, (1 + G) (∑ i_1 ∈ range (i.snd + 1), ↑(x i.fst i.snd i_1) • b i.fst i_1)⟫.re - ⟪b i.fst i.snd, (1 + G) (b i.fst i.snd)⟫.re - 2 * a i.fst i.snd) ≤ (trace G).re + ∑ k ∈ s, ∑ j ∈ range (n k), (formOn (range (j + 1)) (M k) (x k j) - M k j j - 2 * a k j + ε * (1 + (↑j + 1) * ∑ i ∈ range (j + 1), x k j i ^ 2))
  rw [slots, sum_sigma]
  --> ⊢ (trace G).re + ∑ a_1 ∈ s, ∑ s ∈ range (n a_1), (⟪∑ i ∈ range (⟨a_1, s⟩.snd + 1), ↑(x ⟨a_1, s⟩.fst ⟨a_1, s⟩.snd i) • b ⟨a_1, s⟩.fst i, (1 + G) (∑ i ∈ range (⟨a_1, s⟩.snd + 1), ↑(x ⟨a_1, s⟩.fst ⟨a_1, s⟩.snd i) • b ⟨a_1, s⟩.fst i)⟫.re - ⟪b ⟨a_1, s⟩.fst ⟨a_1, s⟩.snd, (1 + G) (b ⟨a_1, s⟩.fst ⟨a_1, s⟩.snd)⟫.re - 2 * a ⟨a_1, s⟩.fst ⟨a_1, s⟩.snd) ≤ …
  gcongr 3 with k hk j hj
  --> k : ι;  hk : k ∈ s;  j : ℕ;  hj : j ∈ range (n k)
  --> ⊢ ⟪∑ i ∈ range (⟨k, j⟩.snd + 1), ↑(x ⟨k, j⟩.fst ⟨k, j⟩.snd i) • b ⟨k, j⟩.fst i, (1 + G) (∑ i ∈ range (⟨k, j⟩.snd + 1), ↑(x ⟨k, j⟩.fst ⟨k, j⟩.snd i) • b ⟨k, j⟩.fst i)⟫.re - ⟪b ⟨k, j⟩.fst ⟨k, j⟩.snd, (1 + G) (b ⟨k, j⟩.fst ⟨k, j⟩.snd)⟫.re - 2 * a ⟨k, j⟩.fst ⟨k, j⟩.snd ≤ … + …
  have near (i) (hi : i ∈ range (j + 1)) (m) (hm : m ∈ range (j + 1)) :=
    h.near k hk k hk i
      ((mem_range.1 hi).trans_le (mem_range.1 hj)) m ((mem_range.1 hm).trans_le (mem_range.1 hj))
  --> near : ∀ i ∈ range (j + 1), ∀ m ∈ range (j + 1), ‖⟪b k i, (1 + G) (b k m)⟫ - ↑(if k = k then M k i m else 0)‖ ≤ ε
  simp only [ite_true] at near
  --> near : ∀ i ∈ range (j + 1), ∀ m ∈ range (j + 1), ‖⟪b k i, (1 + G) (b k m)⟫ - ↑(M k i m)‖ ≤ ε
  have column := le_of_abs_le (abs_form_sub_formOn_le near (x k j ·))
  --> column : ⟪∑ i ∈ range (j + 1), ↑(x k j i) • b k i, (1 + G) (∑ i ∈ range (j + 1), ↑(x k j i) • b k i)⟫.re - ((formOn (range (j + 1)) (M k) fun x_1 => (↑(x k j x_1)).re) + formOn (range (j + 1)) (M k) fun x_1 => (↑(x k j x_1)).im) ≤ ε * ↑(#(range (j + 1))) * ∑ i ∈ range (j + 1), ‖↑(x k j i)‖ ^ 2
  have own := neg_le_of_abs_le ((Complex.abs_re_le_norm _).trans (near j (by simp) j (by simp)))
  --> own : -ε ≤ (⟪b k j, (1 + G) (b k j)⟫ - ↑(M k j j)).re
  simp only [formOn, Complex.ofReal_re, Complex.ofReal_im, mul_zero, sum_const_zero, card_range,
    Complex.norm_real, norm_eq_abs, sq_abs, Nat.cast_succ, Complex.sub_re] at column own ⊢
  --> own : -ε ≤ ⟪b k j, (1 + G) (b k j)⟫.re - M k j j
  --> column : … - (∑ x_1 ∈ range (j + 1), ∑ x_2 ∈ range (j + 1), x k j x_1 * M k x_1 x_2 * x k j x_2 + 0) ≤ ε * (↑j + 1) * ∑ x_1 ∈ range (j + 1), x k j x_1 ^ 2
  --> ⊢ ⟪∑ x_1 ∈ range (j + 1), ↑(x k j x_1) • b k x_1, (1 + G) (∑ x_1 ∈ range (j + 1), ↑(x k j x_1) • b k x_1)⟫.re - ⟪b k j, (1 + G) (b k j)⟫.re - 2 * a k j ≤ ∑ i ∈ range (j + 1), ∑ j_1 ∈ range (j + 1), x k j i * M k i j_1 * x k j j_1 - M k j j - 2 * a k j + …
  linarith

variable (hG : star G = G) (gap : 0 < 1 - ℓ - μ) (hθ : ℓ ^ 2 / (1 - ℓ - μ) + ε * #(slots s n) = θ)
  (leak : ∀ y, (∀ p ∈ slots s n, ⟪b p.1 p.2, y⟫ = 0) → ‖G y‖ ≤ ℓ * ‖y‖)
include hG gap hθ leak

/-- The other vectors lower the matrix by only `θ`, which is of second order in their leak. -/
theorem le_form (x : H) :
    letI q (k : ι) (c : ℕ → ℝ) :=
      formOn (range (n k)) (M k) c - (θ + μ) * ∑ i ∈ range (n k), c i ^ 2
    μ * ‖x‖ ^ 2 + ∑ k ∈ s, (q k (⟪b k ·, x⟫.re) + q k (⟪b k ·, x⟫.im)) ≤ ⟪x, (1 + G) x⟫.re := by
  -- We split `x` into a part `u` in the span of the basis, whose form the matrix gives, and a rest.
  have inner := neg_le_of_abs_le (abs_form_sub_formOn_le (s := slots s n)
    (fun p hp q hq => h.near p.1 (mem_sigma.1 hp).1 q.1 (mem_sigma.1 hq).1 p.2
      (mem_range.1 (mem_sigma.1 hp).2) q.2 (mem_range.1 (mem_sigma.1 hq).2))
    fun p => ⟪b p.1 p.2, x⟫)
  have blocks (c) : formOn (slots s n) (fun p q => if p.1 = q.1 then M p.1 p.2 q.2 else 0) c =
      ∑ k ∈ s, formOn (range (n k)) (M k) (c ⟨k, ·⟩) := by
    simp +contextual [formOn, slots, sum_sigma]
  have size := h.basis.norm_sum_sq fun p => ⟪b p.1 p.2, x⟫
  --> size : ‖∑ i ∈ slots s n, ⟪b i.fst i.snd, x⟫ • b i.fst i.snd‖ ^ 2 = ∑ i ∈ slots s n, ‖⟪b i.fst i.snd, x⟫‖ ^ 2
  have rest := h.basis.norm_sub_sq x
  --> rest : ‖x - (dyads (slots s n) (fun p => b p.fst p.snd) fun p => b p.fst p.snd) x‖ ^ 2 = ‖x‖ ^ 2 - ∑ i ∈ slots s n, ‖⟪b i.fst i.snd, x⟫‖ ^ 2
  replace leak := leak _ fun _ => h.basis.inner_rest x
  --> leak : ‖G (x - (dyads (slots s n) (fun p => b p.fst p.snd) fun p => b p.fst p.snd) x)‖ ≤ ℓ * ‖x - (dyads (slots s n) (fun p => b p.fst p.snd) fun p => b p.fst p.snd) x‖
  simp only [dyads_apply, ← size, blocks, re_inner_one_add] at inner rest leak ⊢
  --> inner : -(ε * ↑(#(slots s n)) * ‖∑ i ∈ slots s n, ⟪b i.fst i.snd, x⟫ • b i.fst i.snd‖ ^ 2) ≤ ‖∑ i ∈ slots s n, ⟪b i.fst i.snd, x⟫ • b i.fst i.snd‖ ^ 2 + ⟪∑ i ∈ slots s n, ⟪b i.fst i.snd, x⟫ • b i.fst i.snd, G (∑ i ∈ slots s n, ⟪b i.fst i.snd, x⟫ • b i.fst i.snd)⟫.re - ((∑ x_1 ∈ s, formOn (range (n x_1)) (M x_1) fun x_2 => ⟪b x_1 x_2, x⟫.re) + ∑ x_1 ∈ s, formOn (range (n x_1)) (M x_1) fun x_2 => ⟪b x_1 x_2, x⟫.im)
  --> rest : ‖x - ∑ i ∈ slots s n, ⟪b i.fst i.snd, x⟫ • b i.fst i.snd‖ ^ 2 = ‖x‖ ^ 2 - ‖∑ i ∈ slots s n, ⟪b i.fst i.snd, x⟫ • b i.fst i.snd‖ ^ 2
  --> leak : ‖G (x - ∑ i ∈ slots s n, ⟪b i.fst i.snd, x⟫ • b i.fst i.snd)‖ ≤ ℓ * ‖x - ∑ i ∈ slots s n, ⟪b i.fst i.snd, x⟫ • b i.fst i.snd‖
  --> ⊢ μ * ‖x‖ ^ 2 + ∑ x_1 ∈ s, ((formOn (range (n x_1)) (M x_1) fun x_2 => ⟪b x_1 x_2, x⟫.re) - (θ + μ) * ∑ x_2 ∈ range (n x_1), ⟪b x_1 x_2, x⟫.re ^ 2 + ((formOn (range (n x_1)) (M x_1) fun x_2 => ⟪b x_1 x_2, x⟫.im) - (θ + μ) * ∑ x_2 ∈ range (n x_1), ⟪b x_1 x_2, x⟫.im ^ 2)) ≤ ‖x‖ ^ 2 + ⟪x, G x⟫.re
  generalize ∑ p ∈ slots s n, ⟪b p.1 p.2, x⟫ • b p.1 p.2 = u at inner rest leak size
  -- The leak bounds every term in which `G` acts on that rest.
  --> u : H;  inner : -(ε * ↑(#(slots s n)) * ‖u‖ ^ 2) ≤ ‖u‖ ^ 2 + ⟪u, G u⟫.re - …
  --> rest : ‖x - u‖ ^ 2 = ‖x‖ ^ 2 - ‖u‖ ^ 2;  leak : ‖G (x - u)‖ ≤ ℓ * ‖x - u‖
  --> size : ‖u‖ ^ 2 = ∑ i ∈ slots s n, ‖⟪b i.fst i.snd, x⟫‖ ^ 2
  have cross (v) := neg_le_of_abs_le
    (((Complex.abs_re_le_norm _).trans (norm_inner_le_norm (𝕜 := ℂ) v _)).trans
      (mul_le_mul_of_nonneg_left leak (norm_nonneg v)))
  --> cross : ∀ (v : H), -(‖v‖ * (ℓ * ‖x - u‖)) ≤ ⟪v, G (x - u)⟫.re
  have swap : ⟪x, G u⟫.re = ⟪u, G x⟫.re := by rw [← inner_conj_symm, ← inner_star_apply, hG]; /-> ⊢ ((starRingEnd ℂ) ⟪u, G x⟫).re = ⟪u, G x⟫.re -/ rfl
  have both := add_le_add (add_le_add (cross u) (cross u)) (cross (x - u))
  --> both : -(‖u‖ * (ℓ * ‖x - u‖)) + -(‖u‖ * (ℓ * ‖x - u‖)) + -(‖x - u‖ * (ℓ * ‖x - u‖)) ≤ ⟪u, G (x - u)⟫.re + ⟪u, G (x - u)⟫.re + ⟪x - u, G (x - u)⟫.re
  simp only [slots, sum_sigma, Complex.sq_norm, Complex.normSq_apply, ← sq, sum_add_distrib,
    sum_sub_distrib, ← mul_sum, map_sub, inner_sub_left, inner_sub_right,
    Complex.sub_re] at size both ⊢
  --> size : ‖u‖ ^ 2 = ∑ x_1 ∈ s, ∑ x_2 ∈ range (n x_1), ⟪b x_1 x_2, x⟫.re ^ 2 + ∑ x_1 ∈ s, ∑ x_2 ∈ range (n x_1), ⟪b x_1 x_2, x⟫.im ^ 2
  --> both : … ≤ ⟪u, G x⟫.re - ⟪u, G u⟫.re + (⟪u, G x⟫.re - ⟪u, G u⟫.re) + (⟪x, G x⟫.re - ⟪u, G x⟫.re - (⟪x, G u⟫.re - ⟪u, G u⟫.re))
  --> ⊢ μ * ‖x‖ ^ 2 + ((∑ x_1 ∈ s, formOn (range (n x_1)) (M x_1) fun x_2 => ⟪b x_1 x_2, x⟫.re) - (θ + μ) * ∑ i ∈ s, ∑ x_1 ∈ range (n i), ⟪b i x_1, x⟫.re ^ 2 + ((∑ x_1 ∈ s, formOn (range (n x_1)) (M x_1) fun x_2 => ⟪b x_1 x_2, x⟫.im) - (θ + μ) * ∑ i ∈ s, ∑ x_1 ∈ range (n i), ⟪b i x_1, x⟫.im ^ 2)) ≤ ‖x‖ ^ 2 + ⟪x, G x⟫.re
  linear_combination inner + both - swap + (θ + μ) * size + (1 - μ) * rest + ‖u‖ ^ 2 * hθ +
    two_mul_le_add_mul_sq (a := ‖x - u‖) (b := ℓ * ‖u‖) gap

variable (low : ∀ k ∈ s, psd (n k) fun i j => M k i j - if i = j then θ + μ else 0)
include low

/-- **A lower bound**, which bounds the inverse on any vector. -/
theorem le_inner (x : H) : μ * ‖x‖ ^ 2 ≤ ⟪x, (1 + G) x⟫.re :=
  have pos (k hk c) := (low k hk c).trans_eq (formOn_sub_diagonal ..)
  le_of_add_le_of_nonneg_left (h.le_form hG gap hθ leak x)
    (sum_nonneg fun k hk => add_nonneg (pos k hk _) (pos k hk _))

/-- **The inverse**, on a vector whose coordinates in block `k` are known. -/
theorem inverseLe {k : ι} {v : H} {w : ℕ → ℕ → ℝ} {β : ℕ → ℝ} (hk : k ∈ s) (hμ : 0 < μ)
    (hw : ∀ i ∈ range (n k), ⟪b k i, v⟫ = ⟨w 0 i, w 1 i⟩)
    (own : ∀ p < 2,
      0 < β p ∧ psd (n k) fun i j => M k i j - (if i = j then θ else 0) - w p i * w p j / β p)
    (le : β 0 + β 1 + (‖v‖ ^ 2 - ∑ i ∈ range (n k), (w 0 i ^ 2 + w 1 i ^ 2)) / μ ≤ Λ) :
    InverseLe (1 + G) v Λ := fun x => by
  -- Each block contributes a nonnegative term, so we may keep only block `k`.
  --> ⊢ 2 * ⟪v, x⟫.re ≤ Λ + ⟪x, (1 + G) x⟫.re
  have pos (k hk) := add_nonneg ((low k hk (⟪b k ·, x⟫.re)).trans_eq (formOn_sub_diagonal ..))
    ((low k hk (⟪b k ·, x⟫.im)).trans_eq (formOn_sub_diagonal ..))
  --> pos : ∀ k ∈ s, 0 ≤ (formOn (range (n k)) (M k) fun i => ⟪b k i, x⟫.re) - (θ + μ) * ∑ i ∈ range (n k), ⟪b k i, x⟫.re ^ 2 + ((formOn (range (n k)) (M k) fun i => ⟪b k i, x⟫.im) - (θ + μ) * ∑ i ∈ range (n k), ⟪b k i, x⟫.im ^ 2)
  have key := (add_le_add le_rfl (single_le_sum pos hk)).trans (h.le_form hG gap hθ leak x)
  -- Within that block we use the two matrix inequalities, and outside it the lower bound `μ`.
  --> key : μ * ‖x‖ ^ 2 + ((formOn (range (n k)) (M k) fun i => ⟪b k i, x⟫.re) - (θ + μ) * ∑ i ∈ range (n k), ⟪b k i, x⟫.re ^ 2 + ((formOn (range (n k)) (M k) fun i => ⟪b k i, x⟫.im) - (θ + μ) * ∑ i ∈ range (n k), ⟪b k i, x⟫.im ^ 2)) ≤ ⟪x, (1 + G) x⟫.re
  have part (p) (hp : p < 2) (c : ℕ → ℝ) : 2 * 1 * ∑ i ∈ range (n k), w p i * c i ≤
      β p * 1 ^ 2 + (formOn (range (n k)) (M k) c - θ * ∑ i ∈ range (n k), c i ^ 2) := by
    grw [two_mul_le_add_mul_sq (own p hp).1, add_le_add_iff_left, ← formOn_sub_diagonal,
      sq, sum_mul_sum]
    --> ⊢ (β p)⁻¹ * ∑ i ∈ range (n k), ∑ j ∈ range (n k), w p i * c i * (w p j * c j) ≤ formOn (range (n k)) (fun i j => M k i j - if i = j then θ else 0) c
    refine sub_nonneg.1 (((own p hp).2 c).trans_eq ?_)
    --> ⊢ ∑ i ∈ range (n k), ∑ j ∈ range (n k), c i * (fun i j => (M k i j - if i = j then θ else 0) - w p i * w p j / β p) i j * c j = … - (β p)⁻¹ * ∑ i ∈ range (n k), ∑ j ∈ range (n k), w p i * c i * (w p j * c j)
    simp only [formOn, mul_sum, ← sum_sub_distrib]
    --> ⊢ ∑ x ∈ range (n k), ∑ x_1 ∈ range (n k), c x * ((M k x x_1 - if x = x_1 then θ else 0) - w p x * w p x_1 / β p) * c x_1 = ∑ x ∈ range (n k), ∑ x_1 ∈ range (n k), (c x * (M k x x_1 - if x = x_1 then θ else 0) * c x_1 - (β p)⁻¹ * (w p x * c x * (w p x_1 * c x_1)))
    exact sum_congr rfl fun _ _ => sum_congr rfl fun _ _ => by ring
  have bessel := (sq_nonneg _).trans_eq ((h.basis.block hk).norm_sub_sq (v - (μ : ℂ) • x))
  --> bessel : 0 ≤ ‖v - ↑μ • x‖ ^ 2 - ∑ i ∈ range (n k), ‖⟪b k i, v - ↑μ • x⟫‖ ^ 2
  rw [norm_sub_sq (𝕜 := ℂ), sum_congr rfl fun i hi =>
    show _ = w 0 i ^ 2 + w 1 i ^ 2 - 2 * μ * (w 0 i * ⟪b k i, x⟫.re + w 1 i * ⟪b k i, x⟫.im) +
        μ ^ 2 * (⟪b k i, x⟫.re ^ 2 + ⟪b k i, x⟫.im ^ 2) by
      rw [inner_sub_right, inner_smul_right, hw i hi, Complex.sq_norm, Complex.normSq_apply]
      --> ⊢ ({ re := w 0 i, im := w 1 i } - ↑μ * ⟪b k i, x⟫).re * ({ re := w 0 i, im := w 1 i } - ↑μ * ⟪b k i, x⟫).re + ({ re := w 0 i, im := w 1 i } - ↑μ * ⟪b k i, x⟫).im * ({ re := w 0 i, im := w 1 i } - ↑μ * ⟪b k i, x⟫).im = …
      simp; ring] at bessel
  --> bessel : 0 ≤ ‖v‖ ^ 2 - 2 * RCLike.re ⟪v, ↑μ • x⟫ + ‖↑μ • x‖ ^ 2 - ∑ i ∈ range (n k), (w 0 i ^ 2 + w 1 i ^ 2 - 2 * μ * (w 0 i * ⟪b k i, x⟫.re + w 1 i * ⟪b k i, x⟫.im) + μ ^ 2 * (⟪b k i, x⟫.re ^ 2 + ⟪b k i, x⟫.im ^ 2))
  simp only [sum_add_distrib, sum_sub_distrib, ← mul_sum, inner_smul_right, norm_smul,
    RCLike.re_to_complex, Complex.re_ofReal_mul, Complex.norm_of_nonneg hμ.le] at bessel le
  --> bessel : 0 ≤ ‖v‖ ^ 2 - 2 * (μ * ⟪v, x⟫.re) + (μ * ‖x‖) ^ 2 - (∑ x ∈ range (n k), w 0 x ^ 2 + ∑ x ∈ range (n k), w 1 x ^ 2 - 2 * μ * (∑ x_1 ∈ range (n k), w 0 x_1 * ⟪b k x_1, x⟫.re + ∑ x_1 ∈ range (n k), w 1 x_1 * ⟪b k x_1, x⟫.im) + μ ^ 2 * (∑ x_1 ∈ range (n k), ⟪b k x_1, x⟫.re ^ 2 + ∑ x_1 ∈ range (n k), ⟪b k x_1, x⟫.im ^ 2))
  --> le : β 0 + β 1 + (‖v‖ ^ 2 - (∑ x ∈ range (n k), w 0 x ^ 2 + ∑ x ∈ range (n k), w 1 x ^ 2)) / μ ≤ Λ
  rw [← le_sub_iff_add_le', div_le_iff₀ hμ] at le
  --> le : ‖v‖ ^ 2 - (∑ x ∈ range (n k), w 0 x ^ 2 + ∑ x ∈ range (n k), w 1 x ^ 2) ≤ (Λ - (β 0 + β 1)) * μ
  refine le_of_mul_le_mul_left ?_ hμ
  --> ⊢ μ * (2 * ⟪v, x⟫.re) ≤ μ * (Λ + ⟪x, (1 + G) x⟫.re)
  linear_combination bessel + le +
    μ * (key + part 0 two_pos (⟪b k ·, x⟫.re) + part 1 one_lt_two (⟪b k ·, x⟫.im))

-- Left out here: 590 repetitive declarations (minorSum, isPSD_minorSum_step, minorSum_eq, …, not_isLowerBound_kicked).
end HasBlocks
end Jellium.Math
end Jellium.Math.Operator.Fischer
section Jellium.Upper.Meter.State
open MeasureTheory Jellium.Kick Jellium.Math
open Complex (I)
open scoped Shortcuts ComplexConjugate
namespace Jellium.Meter

/-- `f` is an even Schwartz function. -/
structure IsEvenSchwartz (f : Space → ℂ) : Prop where
  schwartz : IsSchwartz f
  even : ∀ r, f (-r) = f r

/-- The correlations `C`, `L` and `N` obey the uncertainty principle. -/
structure IsMeter (C : Space → ℝ) (L : Space → ℂ) (N : Space → ℝ) : Prop where
  kick : IsEvenSchwartz (C ·)
  link : IsEvenSchwartz L
  feedback : IsEvenSchwartz (N ·)
  /-- That is, `hat C` and `hat N` are nonnegative, and `‖hat L‖ ^ 2` is at most their product. -/
  uncertainty : ∀ k, ∃ (α : ℂ) (β : ℝ),
    hat (C ·) k = α * conj α ∧ hat L k = β * α ∧ β ^ 2 ≤ (hat (N ·) k).re

/-- The unitary weight `W` is a delta function plus the Schwartz function `w`. -/
structure IsMultiplier (W : Weight Space) (w : Space → ℂ) : Prop where
  unitary : W.IsUnitary
  schwartz : IsSchwartz w
  avg_eq {f : Space → ℂ} {B : ℝ} : Continuous f → (∀ s, ‖f s‖ ≤ B) → W.avg f = f 0 + ∫ s, w s * f s

/-- The covariance of the phases that a random field of covariance `C` gives to two dipoles. -/
def _root_.Jellium.Kick.noise (C : Space → ℝ) (A B : Dipole) : ℝ :=
  C (A.1 - B.1) - C (A.1 - B.2) - C (A.2 - B.1) + C (A.2 - B.2)

/-- The connected part of a moment `joint`, which would be `apart` for distant dipoles, after
averaging over a Gaussian phase with the covariance `C`. -/
noncomputable def damped (C : Space → ℝ) (A B : Dipole) (joint apart : ℂ) : ℂ :=
  Real.exp (-noise C A A / 2) * Real.exp (-noise C B B / 2) *
    (Real.exp (-noise C A B) * joint - apart)

/-- The derivative of a complex function along the axis `k`. -/
noncomputable def slant (k : Fin 3) (f : Space → ℂ) (r : Space) : ℂ :=
  fderiv ℝ f r (EuclideanSpace.single k 1)

/-- The value at the origin of the kernel `Γ`, after convolving its ket with `c δ + a` and its bra
with `b`. -/
noncomputable def sandwich (c : ℂ) (a b : Space → ℂ) (Γ : Dipole → ℂ) : ℂ :=
  ∫ t, conj (b t) * (c * Γ (0, -t) + ∫ s, a s * Γ (-s, -t))

/-- How the multiplier `δ + w` changes the density of `(pₖ + G)² / 2`, up to a divergence. The three
kernels are the density matrix with `G²`, `G` and `∂ₖ G` at the origin inserted. -/
noncomputable def feedbackForm (w : Space → ℂ) (k : Fin 3) (Γ₂ Γ₁ Γ' : Dipole → ℂ) : ℂ :=
  sandwich 2 w w Γ₂ / 2 + I * (sandwich 2 w (slant k w) Γ₁ + sandwich 1 0 w Γ')

variable (kF : Bool → ℝ) (J : Bool → Bool → Space → ℝ) (C : Space → ℝ) (L : Space → ℂ)
  (N : Space → ℝ)

/-- The connected two-particle density matrix, before the multiplier is applied. -/
noncomputable def meteredConnected (σ τ : Bool) (d d' : Dipole) : ℂ :=
  damped C d d' (kickedGamma₂ kF J σ τ d d') (kickedGamma₁ kF J σ d * kickedGamma₁ kF J τ d')

/-- The exchange-correlation energy per volume. -/
noncomputable def meteredPotential (W : Bool → Weight Space) : ℝ :=
  ∑ σ, ∑ τ, (∫ r, smear (W σ) (W τ) (meteredConnected kF J C σ τ) r / ‖r‖).re / 2

/-- The kick `u`, with a source `z` for the field `ℓ + conj ℓ`. -/
noncomputable def tilt (u ℓ : Space → ℂ) (z : ℂ) (t : Space) : ℂ :=
  u t * Complex.exp (z * (ℓ t + conj (ℓ t)))

/-- The one-particle density matrix with `exp (z F)` inserted. The field `F` is the sum of `ℓ` over
the electrons of the ket and of `conj ℓ` over those of the bra. -/
noncomputable def generator (σ : Bool) (ℓ : Space → ℂ) (d : Dipole) (z : ℂ) : ℂ :=
  Complex.exp (z * (ℓ d.1 + conj (ℓ d.2))) *
    (seaMoment (kF σ) (tilt (dipoleKick (J σ σ) d) ℓ z) ![d.1] ![d.2] *
      seaDet (kF !σ) (tilt (dipoleKick (J σ !σ) d) ℓ z))

/-- The damped one-particle density matrix with `F ^ j` inserted. -/
noncomputable def fieldMoment (σ : Bool) (j : ℕ) (ℓ : Space → ℂ) (d : Dipole) : ℂ :=
  Real.exp (-noise C d d / 2) * iteratedDeriv j (generator kF J σ ℓ d) 0

/-- If the electrons did not move, the feedback would turn `J` into this pair function. -/
def fedBack (σ τ : Bool) (r : Space) : ℝ := J σ τ r + 2 * (L r).re

/-- If the electrons did not move, the meter would also add this kinetic energy per electron, from
the vacuum noise of `ξ + Φ`. -/
noncomputable def noiseKinetic : ℝ :=
  -(∑ k, ((slant k (slant k (C ·)) 0).re + (slant k (slant k (N ·)) 0).re +
    2 * (slant k (slant k L) 0).im)) / 2

/-- The further kinetic energy per volume that is due to the electrons' moving before the
feedback. -/
noncomputable def feedbackKinetic (w : Bool → Space → ℂ) : ℝ :=
  ∑ σ, ∑ k, (feedbackForm (w σ) k (fieldMoment kF J C σ 2 fun t => slant k L (-t))
    (fieldMoment kF J C σ 1 fun t => slant k L (-t))
    (fieldMoment kF J C σ 1 fun t => slant k (slant k L) (-t))).re

end Jellium.Meter

end Jellium.Upper.Meter.State

section Jellium.Upper.Meter.Slant

/-!
# Derivatives along an axis

`slant k f` is the partial derivative of a complex function by the coordinate `k`. The predicate
`HasSlant` lets us compute it with Mathlib's rules for functions of one variable.
-/

open Jellium.Kick Jellium.Math
open scoped Shortcuts ComplexConjugate RealInnerProductSpace

namespace Jellium.Meter

variable {k : Fin 3} {f f' : Space → ℂ} {G : Space → ℝ}

/-- `f'` is the derivative of `f` along the axis `k`. -/
def HasSlant (k : Fin 3) (f f' : Space → ℂ) : Prop :=
  ∀ x t, HasDerivAt (fun t : ℝ => f (x + t • .single k 1)) (f' (x + t • .single k 1)) t

theorem hasSlant_of_contDiff (hf : ContDiff ℝ (⊤ : ℕ∞) f) (k : Fin 3) : HasSlant k f (slant k f) :=
  fun x t => (hf.differentiable (by simp) _).hasFDerivAt.comp_hasDerivAt t
    ((((hasDerivAt_id' t).smul_const _).const_add x).congr_deriv (one_smul ..))

theorem HasSlant.hasLineDerivAt (h : HasSlant k f f') (x : Space) :
    HasLineDerivAt ℝ f (f' x) x (.single k 1) :=
  (h x 0).congr_deriv (by rw [zero_smul, add_zero])

theorem HasSlant.slant_eq (h : HasSlant k f f') (hf : ContDiff ℝ (⊤ : ℕ∞) f) : slant k f = f' :=
  funext fun x => ((hasSlant_of_contDiff hf k).hasLineDerivAt x).unique (h.hasLineDerivAt x)

theorem HasSlant.comp_const_sub (h : HasSlant k f f') (y : Space) :
    HasSlant k (fun x => f (y - x)) fun x => -f' (y - x) := fun x t => by
  --> ⊢ HasDerivAt (fun t => (fun x => f (y - x)) (x + t • EuclideanSpace.single k 1)) ((fun x => -f' (y - x)) (x + t • EuclideanSpace.single k 1)) t
  simpa only [zero_sub, neg_smul, ← sub_eq_add_neg, sub_sub] using
    (h (y - x) (0 - t)).comp_const_sub 0 t

theorem HasSlant.conjugate (h : HasSlant k f f') :
    HasSlant k (fun x => conj (f x)) fun x => conj (f' x) :=
  fun x t => (h x t).star

theorem slant_ofReal (hG : ContDiff ℝ (⊤ : ℕ∞) fun x => (G x : ℂ)) (k : Fin 3) :
    slant k (G ·) = fun x => (axisDeriv G k x : ℂ) :=
  funext fun x => congr($((Complex.ofRealCLM.hasFDerivAt.comp x
    ((Complex.reCLM.contDiff.comp hG).differentiable (by simp) x).hasFDerivAt).fderiv) _)

theorem isSchwartz_slant (hf : IsSchwartz f) (k : Fin 3) : IsSchwartz (slant k f) :=
  hf.elim fun g h => h ▸ ⟨LineDeriv.lineDerivOp (.single k 1 : Space) g, rfl⟩

theorem hat_slant (hf : IsSchwartz f) (k : Fin 3) (q : Space) :
    hat (slant k f) q = Complex.I * ⟪q, .single k 1⟫ * hat f q :=
  hf.elim fun g h => h ▸ hat_lineDerivOp g _ q

end Jellium.Meter

end Jellium.Upper.Meter.Slant

section Jellium.Upper.Meter.Mean

/-!
# Means over the record of a meter

The energy is a linear functional of density matrices, built from integrals against finite measures.
`HasMean` collects the hypotheses of Fubini's theorem in a form that survives each such integral, so
that a mean can be moved inside all of them. A derivative with respect to a source is one more such
integral, by Cauchy's formula.

The meter has finitely many modes. Its *record* is the list of their positions, which in the vacuum
are independent standard Gaussians.

All that we need about them follows from one generating function, `hasMean_recordAmplitude`.
-/

open MeasureTheory ProbabilityTheory Jellium.Kick Jellium.Math
open Complex (I exp)
open scoped Shortcuts ComplexConjugate Real

namespace Jellium.Meter

variable {A X Y Z ι : Type} [MeasurableSpace A] [MeasurableSpace X] [MeasurableSpace Y]
  [MeasurableSpace Z] [Fintype ι] {ν : Measure A} {F F' : A → X → ℂ} {f f' g : X → ℂ}

/-- The functions `F a` are dominated, and their integral over `a` is `f`. -/
structure HasMean (ν : Measure A) (F : A → X → ℂ) (f : X → ℂ) : Prop where
  measurable : Measurable fun p : A × X => F p.1 p.2
  dominated : ∃ G, Integrable G ν ∧ ∀ a x, ‖F a x‖ ≤ G a
  integral_eq : ∀ x, ∫ a, F a x ∂ν = f x

theorem measurable_avg (W : Weight Y) {F : X → Y → ℂ} (hF : Measurable fun p : X × Y => F p.1 p.2) :
    Measurable fun x => W.avg (F x) := by
  obtain ⟨w, hw, he⟩ := W.integrable.1
  --> w : Y → ℂ;  hw : StronglyMeasurable w;  he : W.density =ᵐ[W.μ] w
  simp only [Weight.avg, fun x => integral_congr_ae (he.fun_mul (.refl _ (F x)))]
  --> ⊢ Measurable fun x => ∫ (a : Y), w a * F x a ∂W.μ
  exact ((hw.comp_measurable measurable_snd).mul
    hF.stronglyMeasurable).integral_prod_right'.measurable

theorem hasMean_of_isBdd {F : A × X → ℂ} (hF : IsBdd F) (ν : Measure A) [IsFiniteMeasure ν] :
    HasMean ν (fun a x => F (a, x)) fun x => ∫ a, F (a, x) ∂ν :=
  ⟨hF.1, hF.2.elim fun C h => ⟨_, integrable_const C, fun _ _ => h _⟩, fun _ => rfl⟩

namespace HasMean

theorem integrable (h : HasMean ν F f) (x : X) : Integrable (F · x) ν :=
  h.dominated.elim fun _ hG =>
    hG.1.mono' (h.1.comp measurable_prodMk_right).aestronglyMeasurable (.of_forall (hG.2 · x))

theorem integral_re (h : HasMean ν F f) (x : X) : ∫ a, (F a x).re ∂ν = (f x).re :=
  (_root_.integral_re (h.integrable x)).trans (congrArg Complex.re (h.integral_eq x))

theorem congr (h : HasMean ν F f) (hF : ∀ a x, F a x = F' a x) (hf : ∀ x, f x = f' x) :
    HasMean ν F' f' :=
  funext₂ hF ▸ funext hf ▸ h

theorem comp (h : HasMean ν F f) (g : Y → X) (hg : Measurable g := by fun_prop) :
    HasMean ν (fun a y => F a (g y)) fun y => f (g y) :=
  ⟨h.1.comp (measurable_id.prodMap hg), h.2.imp fun _ h => ⟨h.1, fun _ _ => h.2 _ _⟩,
    fun _ => h.3 _⟩

theorem add (h : HasMean ν F f) (h' : HasMean ν F' f') :
    HasMean ν (fun a x => F a x + F' a x) fun x => f x + f' x :=
  let ⟨⟨_, hG, hle⟩, _, hG', hle'⟩ := And.intro h.2 h'.2
  ⟨h.1.add h'.1, ⟨_, hG.add hG', fun a x => norm_add_le_of_le (hle a x) (hle' a x)⟩,
    fun x => by rw [integral_add (h.integrable x) (h'.integrable x), h.3, h'.3]⟩

theorem sum {F : ι → A → X → ℂ} {f : ι → X → ℂ} (h : ∀ i, HasMean ν (F i) (f i)) :
    HasMean ν (fun a x => ∑ i, F i a x) fun x => ∑ i, f i x := by
  choose G hG hle using fun i => (h i).2
  --> G : ι → A → ℝ;  hG : ∀ (i : ι), Integrable (G i) ν
  --> hle : ∀ (i : ι) (a : A) (x : X), ‖F i a x‖ ≤ G i a
  exact ⟨Finset.measurable_sum _ fun i _ => (h i).1,
    ⟨_, integrable_finsetSum _ fun i _ => hG i,
      fun a x => norm_sum_le_of_le _ fun i _ => hle i a x⟩,
    fun x => (integral_finsetSum _ fun i _ => (h i).integrable x).trans
      (Fintype.sum_congr _ _ (h · |>.3 x))⟩

theorem mul (h : HasMean ν F f) (hg : IsBdd g) :
    HasMean ν (fun a x => g x * F a x) fun x => g x * f x :=
  let ⟨⟨C, hC⟩, _, hG, hle⟩ := And.intro hg.2 h.2
  ⟨(hg.1.comp measurable_snd).mul h.1,
    ⟨_, hG.const_mul C, fun a x => norm_mul_le_of_le (hC x) (hle a x)⟩,
    fun x => by rw [integral_const_mul, h.3]⟩

variable [SFinite ν]

/-- Fubini's theorem. -/
theorem avg (h : HasMean ν F f) (W : Weight Z) (g : Y → Z → X)
    (hg : Measurable fun p : Y × Z => g p.1 p.2 := by fun_prop) :
    HasMean ν (fun a y => W.avg fun z => F a (g y z)) fun y => W.avg fun z => f (g y z) := by
  obtain ⟨G, hG, hle⟩ := h.dominated
  --> G : A → ℝ;  hG : Integrable G ν;  hle : ∀ (a : A) (x : X), ‖F a x‖ ≤ G a
  have := h.measurable
  --> this : Measurable fun p => F p.1 p.2
  refine ⟨measurable_avg W (by fun_prop),
    ⟨_, hG.const_mul W.mass, fun a _ => W.norm_avg_le fun _ => hle a _⟩, fun y => ?_⟩
  --> y : Y  ⊢ ∫ (a : A), W.avg fun z => F a (g y z) ∂ν = W.avg fun z => f (g y z)
  simp only [← h.integral_eq]
  --> ⊢ ∫ (a : A), W.avg fun z => F a (g y z) ∂ν = W.avg fun z => ∫ (a : A), F a (g y z) ∂ν
  exact (W.integral_avg (F := fun z a => F a (g y z)) (by fun_prop) fun _ =>
    ⟨h.integrable _, integral_mono (h.integrable _).norm hG (hle · _)⟩).2.2

theorem integral (h : HasMean ν F f) (μ : Measure Z) [IsFiniteMeasure μ] (g : Y → Z → X)
    (hg : Measurable fun p : Y × Z => g p.1 p.2 := by fun_prop) :
    HasMean ν (fun a y => ∫ z, F a (g y z) ∂μ) fun y => ∫ z, f (g y z) ∂μ := by
  simpa only [Weight.avg, one_mul] using h.avg ⟨μ, _, integrable_const 1⟩ g hg

variable {Γ Γ₁ Γ' : A → X × Dipole → ℂ} {γ γ₁ γ' : X × Dipole → ℂ} {u w : Space → ℂ}

protected theorem sandwich (h : HasMean ν Γ γ) (c : ℂ) (hu : IsSchwartz u) (hw : IsSchwartz w) :
    HasMean ν (fun a x => sandwich c u w fun d => Γ a (x, d))
      fun x => sandwich c u w fun d => γ (x, d) :=
  (((h.comp fun p : X × Space => (p.1, 0, -p.2)).mul (.const c)).add
    (h.avg ⟨volume, u, hu.integrable⟩ fun (p : X × Space) s => (p.1, -s, -p.2))).avg
    ⟨volume, _, hw.conjugate.integrable⟩ Prod.mk

/-- The form is linear, so it commutes with the mean over records. -/
protected theorem feedbackForm (h : HasMean ν Γ γ) (h₁ : HasMean ν Γ₁ γ₁) (h' : HasMean ν Γ' γ')
    (hw : IsSchwartz w) (k : Fin 3) :
    HasMean ν (fun a x => feedbackForm w k (Γ a ⟨x, ·⟩) (Γ₁ a ⟨x, ·⟩) (Γ' a ⟨x, ·⟩))
      fun x => feedbackForm w k (γ ⟨x, ·⟩) (γ₁ ⟨x, ·⟩) (γ' ⟨x, ·⟩) := by
  simp only [feedbackForm, div_eq_inv_mul]
  --> ⊢ HasMean ν (fun a x => (2⁻¹ * sandwich 2 w w fun x_1 => Γ a (x, x_1)) + I * ((sandwich 2 w (slant k w) fun x_1 => Γ₁ a (x, x_1)) + sandwich 1 0 w fun x_1 => Γ' a (x, x_1))) fun x => (2⁻¹ * sandwich 2 w w fun x_1 => γ (x, x_1)) + I * ((sandwich 2 w (slant k w) fun x_1 => γ₁ (x, x_1)) + sandwich 1 0 w fun x_1 => γ' (x, x_1))
  exact ((h.sandwich 2 hw hw).mul (.const _)).add
    (((h₁.sandwich 2 hw (isSchwartz_slant hw k)).add (h'.sandwich 1 .zero hw)).mul (.const I))

end HasMean

/-! ### Derivatives with respect to a source -/

/-- The weight on the unit circle that gives the `j`-th derivative at its centre. -/
noncomputable def cauchyWeight (j : ℕ) : Weight ℝ :=
  ⟨volume.restrict (.Ioc 0 (2 * π)), fun θ => j.factorial / (2 * π) * cis (-θ) ^ j,
    Continuous.integrableOn_Ioc (by fun_prop)⟩

/-- Cauchy's formula for the derivatives. -/
theorem avg_cauchyWeight {f : ℂ → ℂ} (hf : Differentiable ℂ f) (j : ℕ) :
    (cauchyWeight j).avg (fun θ => f (cis θ)) = iteratedDeriv j f 0 := by
  have hj : (j.factorial : ℂ) ≠ 0 := Nat.cast_ne_zero.2 j.factorial_ne_zero
  have hπ := Complex.ofReal_ne_zero.2 Real.pi_ne_zero
  --> hπ : ↑π ≠ 0
  refine mul_left_cancel₀ (div_ne_zero Complex.two_pi_I_ne_zero hj)
    (.trans ?_ (hf.diffContOnCl.circleIntegral_one_div_sub_center_pow_smul one_pos j))
  --> ⊢ (2 * ↑π * I / ↑j.factorial * (cauchyWeight j).avg fun θ => f (cis θ)) = ∮ (z : ℂ) in C(0, 1), (1 / (z - 0) ^ (j + 1)) • f z
  rw [circleIntegral, intervalIntegral.integral_of_le Real.two_pi_pos.le, ← Weight.avg_const_mul]
  --> ⊢ ((cauchyWeight j).avg fun s => 2 * ↑π * I / ↑j.factorial * f (cis s)) = ∫ (x : ℝ) in Set.Ioc 0 (2 * π), deriv (circleMap 0 1) x • (1 / (circleMap 0 1 x - 0) ^ (j + 1)) • f (circleMap 0 1 x) ∂ℙ
  refine integral_congr_ae (.of_forall fun θ => ?_)
  --> θ : ℝ  ⊢ (fun s => (cauchyWeight j).density s * (fun s => …) s) θ = (fun x => …) θ
  simp only [cauchyWeight, deriv_circleMap, circleMap_zero, cis, Complex.ofReal_neg, neg_mul,
    Complex.exp_neg, Complex.ofReal_one, one_mul, sub_zero, smul_eq_mul, inv_pow]
  --> ⊢ ↑j.factorial / (2 * ↑π) * (exp (↑θ * I) ^ j)⁻¹ * (2 * ↑π * I / ↑j.factorial * f (exp (↑θ * I))) = exp (↑θ * I) * I * (1 / exp (↑θ * I) ^ (j + 1) * f (exp (↑θ * I)))
  field

theorem isBdd_cis : IsBdd cis := ⟨continuous_cis.measurable, 1, fun _ => (norm_cis _).le⟩

/-- The normally ordered power `p ^ j` of a field `p` whose variance in the vacuum is `q`. -/
noncomputable def wickPower (j : ℕ) (p q : ℂ) : ℂ :=
  (cauchyWeight j).avg fun θ => exp (cis θ * p - cis θ ^ 2 * q / 2)

/-- The first two Wick powers. -/
theorem wickPower_eq (p q : ℂ) : wickPower 1 p q = p ∧ wickPower 2 p q = p ^ 2 - q := by
  have h (z : ℂ) : HasDerivAt (fun z => exp (z * p - z ^ 2 * q / 2))
      (exp (z * p - z ^ 2 * q / 2) * (p - z * q)) z :=
    (((hasDerivAt_mul_const p).fun_sub (((hasDerivAt_pow 2 z).mul_const q).div_const 2)).congr_deriv
      (by ring)).cexp
  simp [wickPower, avg_cauchyWeight fun z => (h z).differentiableAt, iteratedDeriv_succ, deriv_eq h,
    ((h 0).fun_mul ((hasDerivAt_mul_const q).const_sub p)).deriv, ← sq, ← sub_eq_add_neg]

/-! ### Coherent states -/

variable (ι) in
/-- The distribution of the record in the vacuum. -/
noncomputable def recordLaw : Measure (ι → ℝ) := .pi fun _ => gaussianReal 0 1

instance : SFinite (recordLaw ι) := by unfold recordLaw; /-> ⊢ SFinite (Measure.pi fun x => gaussianReal 0 1) -/ infer_instance

/-- The amplitude of the record `a` in the coherent state `Z`, relative to that in the vacuum. -/
noncomputable def recordAmplitude (Z : ι → ℂ) (a : ι → ℝ) : ℂ :=
  exp (∑ i, Z i * (a i - (Z i + conj (Z i)) / 2))

variable {u U V : ι → X → ℂ} (hu : ∀ i, IsBdd (u i)) (hU : ∀ i, IsBdd (U i))
include hu

/-- The Gaussian average over the record, for complex coefficients. -/
theorem hasMean_exp :
    HasMean (recordLaw ι) (fun a x => exp (∑ i, u i x * a i))
      fun x => exp (∑ i, u i x ^ 2 / 2) := by
  have hm (i) := (hu i).1
  --> hm : ∀ (i : ι), Measurable (u i)
  choose B hB using fun i => (hu i).2
  --> B : ι → ℝ;  hB : ∀ (i : ι) (x : X), ‖u i x‖ ≤ B i
  refine ⟨by fun_prop,
    ⟨_, .fintype_prod fun i => integrable_exp_mul_abs (integrable_exp_mul_gaussianReal (B i))
      (integrable_exp_mul_gaussianReal _), fun a x => ?_⟩, fun x => ?_⟩
  --> a : ι → ℝ;  x : X  ⊢ ‖exp (∑ i, u i x * ↑(a i))‖ ≤ ∏ i, rexp (B i * |a i|)
  · rw [← Real.exp_sum]
    --> ⊢ ‖exp (∑ i, u i x * ↑(a i))‖ ≤ rexp (∑ x, B x * |a x|)
    exact (Complex.norm_exp_le_exp_norm _).trans (Real.exp_le_exp.2
      (norm_sum_le_of_le _ fun i _ => norm_mul_le_of_le (hB i x) (Complex.norm_real _).le))
  --> x : X  ⊢ ∫ (a : ι → ℝ), exp (∑ i, u i x * ↑(a i)) ∂recordLaw ι = exp (∑ i, u i x ^ 2 / 2)
  · simp only [Complex.exp_sum]
    --> ⊢ ∫ (a : ι → ℝ), ∏ x_1, exp (u x_1 x * ↑(a x_1)) ∂recordLaw ι = ∏ x_1, exp (u x_1 x ^ 2 / 2)
    exact (integral_fintype_prod_eq_prod fun i (t : ℝ) => exp (u i x * t)).trans
      (Fintype.prod_congr _ _ fun i => (complexMGF_id_gaussianReal _).trans (by simp))

include hU

/-- Between the coherent states `U` and `V`, a normally ordered record becomes `U + conj V`. -/
theorem hasMean_recordAmplitude (hV : ∀ i, IsBdd (V i)) :
    HasMean (recordLaw ι)
      (fun a x => exp (∑ i, u i x * (a i - u i x / 2)) *
        (recordAmplitude (U · x) a * conj (recordAmplitude (V · x) a)))
      fun x => exp (∑ i, u i x * (U i x + conj (V i x))) *
        exp (∑ i, (U i x * conj (V i x) - (U i x * conj (U i x) + V i x * conj (V i x)) / 2)) := by
  refine ((hasMean_exp fun i => (hu i).add ((hU i).add (hV i).conjugate)).mul ((IsBdd.sum fun i =>
    ((hu i).map (-· ^ 2 / 2)).sub (((hU i).map fun z => z * (z + conj z) / 2).add
      ((hV i).map fun z => conj z * (z + conj z) / 2))).map exp)).congr (fun a x => ?_) fun x => ?_
  --> a : ι → ℝ;  x : X
  --> ⊢ exp (∑ i, (-u i x ^ 2 / 2 - (U i x * (U i x + (starRingEnd ℂ) (U i x)) / 2 + (starRingEnd ℂ) (V i x) * (V i x + (starRingEnd ℂ) (V i x)) / 2))) * exp (∑ i, (u i x + (U i x + (starRingEnd ℂ) (V i x))) * ↑(a i)) = …
  all_goals
    simp only [recordAmplitude, ← Complex.exp_conj, map_sum, map_mul, map_sub, map_add, map_div₀,
      Complex.conj_conj, Complex.conj_ofReal, Complex.conj_ofNat, ← Complex.exp_add,
      ← Finset.sum_add_distrib]
    exact congrArg exp (Fintype.sum_congr _ _ fun i => by ring)

/-- In the coherent state `U`, the record has the mean `U + conj U` and unit variance. -/
theorem hasMean_sq (hf : IsBdd f) :
    HasMean (recordLaw ι)
      (fun a x => recordAmplitude (U · x) a * conj (recordAmplitude (U · x) a) *
        (f x + ∑ i, u i x * (a i - (U i x + conj (U i x)))) ^ 2)
      fun x => f x ^ 2 + ∑ i, u i x ^ 2 := by
  -- Differentiate the generating function twice by its source.
  have source {f : X → ℂ} (hf : IsBdd f) : IsBdd fun p : X × ℝ => cis p.2 * f p.1 :=
    (isBdd_cis.comp Prod.snd).mul (hf.comp Prod.fst)
  have hU' (i) := (hU i).comp fun p : X × ℝ => p.1
  --> hU' : ∀ (i : ι), IsBdd fun y => U i y.1
  refine (((hasMean_recordAmplitude (source <| hu ·) hU' hU').mul (((source hf).add (.sum fun i =>
    (source (hu i)).mul (((source (hu i)).map (· / 2)).sub ((hU' i).add (hU' i).conjugate)))).map
    exp)).avg (cauchyWeight 2) Prod.mk).congr (fun a x => ?_) fun x => ?_
  --> a : ι → ℝ;  x : X
  --> ⊢ ((cauchyWeight 2).avg fun z => exp (cis (x, z).2 * f (x, z).1 + ∑ i, cis (x, z).2 * u i (x, z).1 * (cis (x, z).2 * u i (x, z).1 / 2 - (U i (x, z).1 + (starRingEnd ℂ) (U i (x, z).1)))) * (exp (∑ i, cis (x, z).2 * u i (x, z).1 * (↑(a i) - cis (x, z).2 * u i (x, z).1 / 2)) * (recordAmplitude (fun x_1 => U x_1 (x, z).1) a * (starRingEnd ℂ) (recordAmplitude (fun x_1 => U x_1 (x, z).1) a)))) = …
  · rw [← sub_zero (_ ^ 2), ← (wickPower_eq _ _).2, wickPower, ← Weight.avg_const_mul]
    --> ⊢ … = (cauchyWeight 2).avg fun s => … * exp (cis s * … - cis s ^ 2 * 0 / 2)
    refine Weight.avg_congr _ fun θ => ?_
    --> θ : ℝ
    --> ⊢ exp (cis (x, θ).2 * f (x, θ).1 + ∑ i, cis (x, θ).2 * u i (x, θ).1 * (cis (x, θ).2 * u i (x, θ).1 / 2 - (U i (x, θ).1 + (starRingEnd ℂ) (U i (x, θ).1)))) * (exp (∑ i, cis (x, θ).2 * u i (x, θ).1 * (↑(a i) - cis (x, θ).2 * u i (x, θ).1 / 2)) * (recordAmplitude (fun x_1 => U x_1 (x, θ).1) a * (starRingEnd ℂ) (recordAmplitude (fun x_1 => U x_1 (x, θ).1) a))) = … * exp (cis θ * … - cis θ ^ 2 * 0 / 2)
    rw [← mul_assoc, mul_comm, ← Complex.exp_add, add_assoc, ← Finset.sum_add_distrib, mul_zero,
      zero_div, sub_zero, mul_add (cis θ), Finset.mul_sum]
    --> ⊢ … * … * exp (cis (x, θ).2 * f (x, θ).1 + ∑ x_1, (cis (x, θ).2 * u x_1 (x, θ).1 * (cis (x, θ).2 * u x_1 (x, θ).1 / 2 - (U x_1 (x, θ).1 + (starRingEnd ℂ) (U x_1 (x, θ).1))) + cis (x, θ).2 * u x_1 (x, θ).1 * (↑(a x_1) - cis (x, θ).2 * u x_1 (x, θ).1 / 2))) = … * exp (cis θ * f x + ∑ i, cis θ * (u i x * …))
    exact congr(_ * exp (_ + $(Fintype.sum_congr _ _ fun i => by ring)))
  --> x : X  ⊢ (long)
  · rw [← sub_neg_eq_add (f x ^ 2), ← (wickPower_eq _ _).2]
    refine Weight.avg_congr _ fun θ => ?_
    --> θ : ℝ  ⊢ (long)
    simp only [← Complex.exp_add, add_assoc, ← Finset.sum_add_distrib, mul_neg, neg_div,
      sub_neg_eq_add, Finset.mul_sum, Finset.sum_div]
    --> ⊢ exp (cis θ * f x + ∑ x_1, (cis θ * u x_1 x * (cis θ * u x_1 x / 2 - (U x_1 x + (starRingEnd ℂ) (U x_1 x))) + (cis θ * u x_1 x * (U x_1 x + (starRingEnd ℂ) (U x_1 x)) + (U x_1 x * (starRingEnd ℂ) (U x_1 x) - (U x_1 x * (starRingEnd ℂ) (U x_1 x) + U x_1 x * (starRingEnd ℂ) (U x_1 x)) / 2)))) = exp (cis θ * f x + ∑ i, cis θ ^ 2 * u i x ^ 2 / 2)
    exact congrArg (exp <| _ + ·) (Fintype.sum_congr _ _ fun i => by ring)

/-- In a coherent state, a mean square is the squared mean plus the vacuum noise. -/
theorem hasMean_norm_sq (hf : IsBdd f) :
    HasMean (recordLaw ι) (fun a x =>
        ‖recordAmplitude (U · x) a * (f x + ∑ i, u i x * (a i - (U i x + conj (U i x))))‖ ^ 2)
      fun x => ‖f x‖ ^ 2 + ∑ i, (‖u i x‖ : ℂ) ^ 2 := by
  -- Treat the real and the imaginary part separately.
  refine (((hasMean_sq (fun i => (hu i).add (hu i).conjugate) hU (hf.add hf.conjugate)).mul
    (.const 4⁻¹)).add
    ((hasMean_sq (fun i => (hu i).sub (hu i).conjugate) hU (hf.sub hf.conjugate)).mul
      (.const (-4⁻¹)))).congr (fun a x => ?_) fun x => ?_
  --> a : ι → ℝ;  x : X  ⊢ (long)
  · simp only [← Complex.mul_conj', map_mul, map_add, map_sum, map_sub, Complex.conj_conj,
      Complex.conj_ofReal, add_comm (conj (U _ x)), add_mul (u _ x), sub_mul (u _ x),
      Finset.sum_add_distrib, Finset.sum_sub_distrib]
    ring
  --> x : X
  --> ⊢ 4⁻¹ * ((f x + (starRingEnd ℂ) (f x)) ^ 2 + ∑ i, (u i x + (starRingEnd ℂ) (u i x)) ^ 2) + -4⁻¹ * ((f x - (starRingEnd ℂ) (f x)) ^ 2 + ∑ i, (u i x - (starRingEnd ℂ) (u i x)) ^ 2) = ↑‖f x‖ ^ 2 + ∑ i, ↑‖u i x‖ ^ 2
  · simp only [← Complex.mul_conj', add_sq, sub_sq, mul_assoc, Finset.sum_add_distrib,
      Finset.sum_sub_distrib, ← Finset.mul_sum]
    ring

end Jellium.Meter

end Jellium.Upper.Meter.Mean

section Jellium.Upper.Meter.Feedback

/-!
# The kinetic energy after a multiplier and a phase

For a given record, the feedback multiplies the wave function by `exp (i ∑ⱼ Θ(xⱼ))`, so it adds
`G = ∇Θ` to each momentum. This file computes how a multiplier `δ + w` *before* that phase changes
the kinetic energy. The multipliers of the other electrons cancel, so this is a one-particle
problem. We integrate by parts until all derivatives are on `w` and `G`.

The result is `IsTorusFermionic.torusKinetic_phased_convolve`, which holds for any wave function.
-/

open MeasureTheory Jellium.Kick Jellium.Math
open Complex (I exp)
open Matrix (vecCons)
open scoped Shortcuts ComplexConjugate

namespace Jellium.Meter

variable (e : Fin 3 → Space) (n : ℕ) {N up : ℕ} {k : Fin 3} {f f' g g' : Space → ℂ} {G : Space → ℝ}
  {ι : Type} [Fintype ι]

/-- A smooth function on the torus. -/
structure IsTorusSmooth (f : Space → ℂ) : Prop where
  smooth : ContDiff ℝ (⊤ : ℕ∞) f
  periodic : IsLatticePeriodic e n f

/-- A wave function on the torus, which need not be normalised. -/
structure IsTorusFermionic (up : ℕ) (χ : (Fin N → Electron) → ℂ) : Prop
    extends IsFermionic up χ where
  volume_pos : 0 < cellVolume e
  size_pos : 0 < n
  periodic : ∀ σ, IsMultiPeriodic e n fun x => χ (withSpin σ x)

/-- The wave function `χ` with the phase `Θ` for each electron. -/
noncomputable def phased (Θ : Space → ℝ) (χ : (Fin N → Electron) → ℂ) (z : Fin N → Electron) : ℂ :=
  cis (∑ j, Θ (z j).1) * χ z

/-- The density matrix of the first electron. -/
noncomputable def firstMatrix (χ : (Fin (N + 1) → Electron) → ℂ) (σ : Bool) (d : Dipole) : ℂ :=
  torusInner e n (χ <| vecCons (d.1, σ) ·) (χ <| vecCons (d.2, σ) ·)

/-- Its real part is the change that a unitary multiplier `δ + w` makes to the mean of
`(pₖ + G)² / 2`, for the density matrix `Γ` and any `c`. For `c` we shall take the variance of `G`
in the vacuum. -/
noncomputable def feedbackEnergy (w : Space → ℂ) (k : Fin 3) (G : Space → ℝ) (c : ℝ)
    (Γ : Dipole → ℂ) : ℂ :=
  ∫ y in region e n, feedbackForm w k (fun d => (G y ^ 2 - c) * Γ (y + d.1, y + d.2))
    (fun d => G y * Γ (y + d.1, y + d.2)) fun d => slant k (G ·) y * Γ (y + d.1, y + d.2)

variable {e n}

/-! ### Derivatives along an axis -/

/-- Convolution commutes with a partial derivative. -/
theorem HasSlant.avg (h : HasSlant k f f') (hf : IsBdd f) (hf' : IsBdd f') (W : Weight Space) :
    HasSlant k (fun x => W.avg fun s => f (x - s)) fun x => W.avg fun s => f' (x - s) := by
  intro x t
  --> x : Space;  t : ℝ
  --> ⊢ HasDerivAt (fun t => (fun x => W.avg fun s => f (x - s)) (x + t • EuclideanSpace.single k 1)) ((fun x => W.avg fun s => f' (x - s)) (x + t • EuclideanSpace.single k 1)) t
  have hi {f} (hf : IsBdd f) (t : ℝ) :=
    (hf.comp (x - · + t • .single k 1)).integrable_mul W.integrable
  --> hi : ∀ {f : Space → ℂ}, IsBdd f → ∀ (t : ℝ), Integrable (fun x_1 => W.density x_1 * f (x - x_1 + t • EuclideanSpace.single k 1)) W.μ
  obtain ⟨B, hB⟩ := hf'.bounded
  --> B : ℝ;  hB : ∀ (x : Space), ‖f' x‖ ≤ B
  simp only [add_sub_right_comm]
  --> ⊢ HasDerivAt (fun t => W.avg fun s => f (x - s + t • EuclideanSpace.single k 1)) (W.avg fun s => f' (x - s + t • EuclideanSpace.single k 1)) t
  exact (hasDerivAt_integral_of_dominated_loc_of_deriv_le
    (F' := fun t s => W.density s * f' (x - s + t • .single k 1)) Filter.univ_mem
    (.of_forall fun t => (hi hf t).1) (hi hf t) (hi hf' t).1
    (.of_forall fun _ _ _ => norm_mul_le_of_le le_rfl (hB _)) (W.integrable.norm.mul_const B)
    (.of_forall fun _ t _ => (h _ t).const_mul _)).2

theorem isBdd_of_periodic (he : 0 < cellVolume e) (hn : 0 < n) (hf : Continuous f)
    (hp : IsLatticePeriodic e n f) : IsBdd f :=
  ⟨hf.measurable,
    (exists_bound_of_periodic he hn (hf.comp' (continuous_apply (0 : Fin 1))) fun _ _ => hp _ _).imp
      fun _ h x => h fun _ => x⟩

/-- A derivative integrates to zero over the torus. -/
theorem HasSlant.integral_region (h : HasSlant k f f') (he : 0 < cellVolume e) (hn : 0 < n)
    (hf : Continuous f) (hf' : Continuous f') (hp : IsLatticePeriodic e n f) :
    ∫ x in region e n, f' x = 0 := by
  have hp' : IsLatticePeriodic e n f' := fun m x =>
    (h.hasLineDerivAt _).unique <| HasDerivAt.congr_of_eventuallyEq (h.hasLineDerivAt x)
      (.of_forall fun _ => (congrArg f (add_right_comm ..)).trans (hp m _))
  have hd := h.avg (isBdd_of_periodic he hn hf hp) (isBdd_of_periodic he hn hf' hp')
    ⟨volume.restrict (region e n), _, integrable_const 1⟩ 0 0
  --> hd : HasDerivAt (fun t => (fun x => { μ := volume.restrict (region e n), density := fun x => 1, sigmaFinite := ⋯, integrable := ⋯ }.avg fun s => f (x - s)) (0 + t • EuclideanSpace.single k 1)) ((fun x => { μ := volume.restrict (region e n), density := fun x => 1, sigmaFinite := ⋯, integrable := ⋯ }.avg fun s => f' (x - s)) (0 + 0 • EuclideanSpace.single k 1)) 0
  simp only [Weight.avg, one_mul, hp.setIntegral_comp_sub he hf hn,
    hp'.setIntegral_comp_sub he hf' hn] at hd
  --> hd : HasDerivAt (fun t => ∫ (y : Space) in region e n, f y) (∫ (y : Space) in region e n, f' y) 0
  exact hd.unique (hasDerivAt_const ..)

namespace IsTorusSmooth

theorem const (c : ℂ) : IsTorusSmooth e n fun _ => c := ⟨contDiff_const, fun _ _ => rfl⟩

theorem sum {f : ι → Space → ℂ} (h : ∀ i, IsTorusSmooth e n (f i)) :
    IsTorusSmooth e n fun x => ∑ i, f i x :=
  ⟨.sum fun i _ => (h i).1, fun m x => Fintype.sum_congr _ _ fun i => (h i).2 m x⟩

variable (hf : IsTorusSmooth e n f)
include hf

theorem add (hg : IsTorusSmooth e n g) : IsTorusSmooth e n fun x => f x + g x :=
  ⟨hf.1.add hg.1, fun m x => congrArg₂ _ (hf.2 m x) (hg.2 m x)⟩

theorem mul (hg : IsTorusSmooth e n g) : IsTorusSmooth e n fun x => f x * g x :=
  ⟨hf.1.mul hg.1, fun m x => congrArg₂ _ (hf.2 m x) (hg.2 m x)⟩

theorem conjugate : IsTorusSmooth e n fun x => conj (f x) :=
  ⟨Complex.conjCLE.contDiff.comp hf.1, fun m x => congrArg _ (hf.2 m x)⟩

theorem comp_neg : IsTorusSmooth e n fun x => f (-x) :=
  ⟨hf.1.comp contDiff_neg, fun m x => by simp only [neg_add, ← map_neg, hf.2 _]⟩

protected theorem slant (k : Fin 3) : IsTorusSmooth e n (slant k f) :=
  ⟨(contDiff_infty_iff_fderiv.1 hf.1).2.clm_apply contDiff_const,
    fun m x => by simp only [slant, ← fderiv_comp_add_right, hf.2 m]⟩

theorem hasSlant (k : Fin 3) : HasSlant k f (slant k f) := hasSlant_of_contDiff hf.1 k

theorem continuous : Continuous f := hf.1.continuous

theorem isBdd (he : 0 < cellVolume e) (hn : 0 < n) : IsBdd f :=
  isBdd_of_periodic he hn hf.continuous hf.2

end IsTorusSmooth

/-! ### One particle -/

/-- For a pure state, the `sandwich` factorises. -/
theorem sandwich_mul_conj (c m : ℂ) (a b f : Space → ℂ) (y : Space) :
    sandwich c a b (fun d => m * (f (y + d.1) * conj (f (y + d.2)))) =
      m * (c * f y + ∫ s, a s * f (y - s)) * conj (∫ t, b t * f (y - t)) := by
  rw [← integral_conj, ← integral_const_mul]
  --> ⊢ … = ∫ (a_1 : Space), … * (starRingEnd ℂ) (b a_1 * f (y - a_1))
  refine integral_congr_ae (.of_forall fun t => ?_)
  --> t : Space
  --> ⊢ (fun t => (starRingEnd ℂ) (b t) * (c * (fun d => …) (0, -t) + ∫ (s : Space), a s * (fun d => m * (f (y + d.1) * (starRingEnd ℂ) (f (y + d.2)))) (-s, -t))) t = (fun a_1 => …) t
  simp only [← sub_eq_add_neg, add_zero, mul_left_comm _ m, integral_const_mul,
    ← mul_assoc (a _) (f _), integral_mul_const, map_mul]
  --> ⊢ (starRingEnd ℂ) (b t) * (m * (c * (f y * (starRingEnd ℂ) (f (y - t)))) + m * ((∫ (a_1 : Space), a a_1 * f (y - a_1)) * (starRingEnd ℂ) (f (y - t)))) = … * ((starRingEnd ℂ) (b t) * (starRingEnd ℂ) (f (y - t)))
  ring

theorem re_integral_region_congr (hf : Continuous f) (hg : Continuous g)
    (h : ∀ y, f y + conj (f y) = g y + conj (g y)) :
    (∫ y in region e n, f y).re = (∫ y in region e n, g y).re :=
  (integral_re (integrableOn_region hf)).symm.trans <|
    .trans (integral_congr_ae (.of_forall fun y => by
        --> ⊢ (fun x => RCLike.re (f x)) y = RCLike.re (g y)
        simp only [RCLike.re_to_complex, ← Complex.ofReal_inj, Complex.re_eq_add_conj, h]))
      (integral_re (integrableOn_region hg))

/-- How the multiplier changes the squared norm of `(∂ₖ + i G) f`. -/
theorem IsMultiplier.re_integral_avg_pair {W : Weight Space} {w : Space → ℂ} (hW : IsMultiplier W w)
    (he : 0 < cellVolume e) (hn : 0 < n) (hf : IsTorusSmooth e n f) (hG : IsTorusSmooth e n (G ·))
    (k : Fin 3) (c : ℝ) :
    let D (y x) := slant k f x + I * G y * f x
    (∫ y in region e n, W.pair.avg fun p => D y (y - p.1) * conj (D y (y - p.2))).re =
      ((∫ y in region e n, D y y * conj (D y y)) +
        2 * feedbackEnergy e n w k G c fun d => f d.1 * conj (f d.2)).re := by
  intro D
  --> D : Space → Space → ℂ
  --> ⊢ (∫ (y : Space) in region e n, W.pair.avg fun p => D y (y - p.1) * (starRingEnd ℂ) (D y (y - p.2))).re = ((∫ (y : Space) in region e n, D y y * (starRingEnd ℂ) (D y y)) + 2 * feedbackEnergy e n w k G c fun d => f d.1 * (starRingEnd ℂ) (f d.2)).re
  let V : Weight Space := ⟨volume, w, hW.schwartz.integrable⟩
  have hb {u} (hu : IsTorusSmooth e n u) (y) := (hu.isBdd he hn).comp (y - ·)
  -- The multiplier is the identity plus a smooth convolution, and it preserves norms.
  --> hb : ∀ {u : Space → ℂ}, IsTorusSmooth e n u → ∀ (y : Space), IsBdd fun y_1 => u (y - y_1)
  have cloud {u} (hu : IsTorusSmooth e n u) : ∃ g, Continuous g ∧
      (∀ y, ∫ s, w s * u (y - s) = g y) ∧ (∀ y, W.avg (fun s => u (y - s)) = u y + g y) ∧
      ∫ y in region e n, (u y + g y) * conj (u y + g y) = ∫ y in region e n, u y * conj (u y) := by
    obtain ⟨B, hB⟩ := (hu.isBdd he hn).2
    --> B : ℝ;  hB : ∀ (x : Space), ‖u x‖ ≤ B
    have := hu.continuous
    --> this : Continuous u
    have h (y) : W.avg (fun s => u (y - s)) = u y + V.avg fun s => u (y - s) :=
      (hW.avg_eq (by fun_prop) fun _ => hB _).trans (by rw [sub_zero]; /-> y : Space  ⊢ u y + ∫ (s : Space), w s * u (y - s) = u y + V.avg fun s => u (y - s) -/ rfl)
    refine ⟨_, V.continuous_avg (F := fun y s => u (y - s)) (by fun_prop) fun _ _ => hB _,
      fun _ => rfl, h, ?_⟩
    --> ⊢ ∫ (y : Space) in region e n, (u y + V.avg fun s => u (y - s)) * (starRingEnd ℂ) (u y + V.avg fun s => u (y - s)) = …
    simp only [← h, ← Weight.avg_pair_mul]
    --> ⊢ (∫ (y : Space) in region e n, W.pair.avg fun p => u (y - p.1) * (starRingEnd ℂ) (u (y - p.2))) = …
    exact hW.unitary.integral_avg_pair he hn (fun x y => u x * conj (u y)) (by fun_prop)
      (fun _ _ => norm_mul_le_of_le (hB _) ((Complex.norm_conj _).trans_le (hB _)))
      fun d m r => by simp only [← add_assoc, hu.2 m]
  have hf' := hf.slant k
  --> hf' : IsTorusSmooth e n (slant k f)
  obtain ⟨g, hc, hg, hWf, hnorm⟩ := cloud hf
  --> g : Space → ℂ;  hc : Continuous g;  hg : ∀ (y : Space), ∫ (s : Space), w s * f (y - s) = g y
  --> hWf : ∀ (y : Space), (W.avg fun s => f (y - s)) = f y + g y
  --> hnorm : ∫ (y : Space) in region e n, (f y + g y) * (starRingEnd ℂ) (f y + g y) = ∫ (y : Space) in region e n, f y * (starRingEnd ℂ) (f y)
  obtain ⟨g', hc', hg', hWf', hnorm'⟩ := cloud hf'
  -- A derivative of the kernel may act on the function instead.
  --> g' : Space → ℂ;  hc' : Continuous g'
  --> hg' : ∀ (y : Space), ∫ (s : Space), w s * slant k f (y - s) = g' y
  --> hWf' : ∀ (y : Space), (W.avg fun s => slant k f (y - s)) = slant k f y + g' y
  --> hnorm' : ∫ (y : Space) in region e n, (slant k f y + g' y) * (starRingEnd ℂ) (slant k f y + g' y) = ∫ (y : Space) in region e n, slant k f y * (starRingEnd ℂ) (slant k f y)
  have hslant (y) : ∫ s, slant k w s * f (y - s) = g' y := by
    have h := integral_bilinear_hasLineDerivAt_right_eq_neg_left_of_integrable (B := .mul ℝ ℂ)
      ((hb hf y).integrable_mul (isSchwartz_slant hW.schwartz k).integrable)
      (((hb hf' y).map (-·)).integrable_mul hW.schwartz.integrable)
      ((hb hf y).integrable_mul hW.schwartz.integrable)
      (fun x _ => (hasSlant_of_contDiff hW.schwartz.temperate.1 k).hasLineDerivAt x)
      fun x _ => ((hf.hasSlant k).comp_const_sub y).hasLineDerivAt x
    --> h : ∫ (x : Space), ((ContinuousLinearMap.mul ℝ ℂ) (w x)) (-slant k f (y - x)) ∂volume = -∫ (x : Space), ((ContinuousLinearMap.mul ℝ ℂ) (slant k w x)) (f (y - x)) ∂volume
    simpa only [ContinuousLinearMap.mul_apply', mul_neg, integral_neg, neg_inj, hg'] using h.symm
  have hd : HasSlant k g g' :=
    funext hg ▸ funext hg' ▸ (hf.hasSlant k).avg (hf.isBdd he hn) (hf'.isBdd he hn) V
  have c₁ := hf.continuous
  --> c₁ : Continuous f
  have c₂ := hf'.continuous
  --> c₂ : Continuous (slant k f)
  have c₃ : Continuous G := Complex.continuous_re.comp hG.continuous
  have c₄ := (hG.slant k).continuous
  -- An integration by parts moves the derivative off the wave function.
  --> c₄ : Continuous (slant k fun x => ↑(G x))
  have hparts := HasSlant.integral_region (f := fun y => G y * (f y * conj (g y)))
    (f' := fun y =>
      slant k (G ·) y * (f y * conj (g y)) + G y * (slant k f y * conj (g y) + f y * conj (g' y)))
    (fun x t => (hG.hasSlant k x t).fun_mul ((hf.hasSlant k x t).fun_mul (hd.conjugate x t))) he hn
    (by fun_prop) (by fun_prop) fun m y => by simp only [← hg, add_sub_right_comm, hf.2 m, hG.2 m]
  --> hparts : ∫ (x : Space) in region e n, slant k (fun x => ↑(G x)) x * (f x * (starRingEnd ℂ) (g x)) + ↑(G x) * (slant k f x * (starRingEnd ℂ) (g x) + f x * (starRingEnd ℂ) (g' x)) = 0
  simp only [fun y => W.avg_pair_mul (fun s => D y (y - s)) fun s => D y (y - s)]
  --> ⊢ (∫ (y : Space) in region e n, (W.avg fun s => D y (y - s)) * (starRingEnd ℂ) (W.avg fun s => D y (y - s))).re = …
  simp only [D, (hb hf' _).avg_add_mul (hb hf _), hWf, hWf', feedbackEnergy, feedbackForm,
    sandwich_mul_conj, hg, hslant, Pi.zero_apply, zero_mul, integral_zero]
  -- Given these three identities, the integrands have the same real part.
  have key := congrArg Complex.re congr($hnorm' + c * $hnorm - 2 * I * $hparts)
  rw [mul_zero, sub_zero] at key
  refine eq_of_sub_eq_zero (.trans ?_ (sub_eq_zero.2 key))
  simp (disch := exact integrableOn_region (by fun_prop)) only [← Complex.sub_re,
    ← integral_const_mul, ← integral_add, ← integral_sub]
  refine re_integral_region_congr (by fun_prop) (by fun_prop) fun y => ?_
  --> y : Space  ⊢ (long)
  simp only [map_mul, map_add, map_sub, map_pow, map_div₀, Complex.conj_conj, Complex.conj_ofReal,
    Complex.conj_I, Complex.conj_neg_I, Complex.conj_ofNat, one_mul, add_zero]
  linear_combination 2 * G y ^ 2 * (f y * conj (f y) - (f y + g y) * (conj (f y) + conj (g y))) *
    Complex.I_sq

/-! ### Many particles -/

theorem isBdd_of_isTorusFunction {F : (Fin N → Electron) → ℂ} (hF : IsTorusFunction e n F) :
    IsBdd F :=
  ⟨hF.continuous.measurable, hF.bounded⟩

namespace IsTorusFermionic

variable {χ : (Fin (N + 1) → Electron) → ℂ} (hχ : IsTorusFermionic e n up χ) {Θ : Space → ℝ}
include hχ

theorem isTorusFunction : IsTorusFunction e n χ :=
  isTorusFunction_of_periodic hχ.volume_pos hχ.size_pos (fun σ => (hχ.smooth σ).continuous)
    hχ.periodic

theorem isTorusFunction_firstDeriv (k : Fin 3) : IsTorusFunction e n (firstDeriv χ k) :=
  Kick.isTorusFunction_firstDeriv hχ.volume_pos hχ.size_pos hχ.1 hχ.periodic k

protected theorem convolve (W : Bool → Weight Space) : IsTorusFermionic e n up (convolve W χ) :=
  ⟨isFermionic_convolve hχ.2 hχ.3 hχ.1 hχ.4 W, hχ.2, hχ.3, (hχ.isTorusFunction.convolve W).2⟩

/-- We may multiply by any smooth function of one-body sums. -/
theorem collective_mul {v : ι → Space → ℂ} (hv : ∀ i, IsTorusSmooth e n (v i)) (F : (ι → ℂ) → ℂ)
    (hF : ContDiff ℝ (⊤ : ℕ∞) F) :
    IsTorusFermionic e n up fun z => F (fun i => ∑ j, v i (z j).1) * χ z :=
  ⟨hχ.1.mul (f := fun x => F fun i => ∑ j, v i (x j))
      (hF.comp (contDiff_pi' fun i => .sum fun j _ => (hv i).1.comp (contDiff_apply ℝ _ j)))
      fun π x => congrArg F (funext fun i => Equiv.sum_comp π (v i ∘ x)),
    hχ.2, hχ.3, fun σ m x =>
      congrArg₂ _ (congrArg F (funext fun i => Fintype.sum_congr _ _ fun _ => (hv i).2 _ _))
        (hχ.periodic σ m x)⟩

/-- A one-body phase preserves antisymmetry and periodicity. -/
protected theorem phased (hΘ : IsTorusSmooth e n (Θ ·)) : IsTorusFermionic e n up (phased Θ χ) := by
  unfold phased cis
  --> ⊢ IsTorusFermionic e n up fun z => exp (↑(∑ j, Θ (z j).1) * I) * χ z
  push_cast
  --> ⊢ IsTorusFermionic e n up fun z => exp ((∑ i, ↑(Θ (z i).1)) * I) * χ z
  exact hχ.collective_mul (fun _ : Unit => hΘ) (fun Z => exp (Z () * I))
    ((contDiff_apply ℝ _ ()).mul contDiff_const).cexp

/-- The wave function of the first electron, when the others are at `z`. -/
theorem slice (σ : Bool) (z : Fin N → Electron) :
    IsTorusSmooth e n fun x => χ (vecCons (x, σ) z) := by
  have h := (hχ.smooth (vecCons σ fun j => (z j).2)).comp (f := (vecCons · fun j => (z j).1))
    (contDiff_pi' (Fin.cases contDiff_id fun j => contDiff_const (c := (z j).1)))
  --> h : ContDiff ℝ (↑⊤) ((fun x => χ (withSpin (vecCons σ fun j => (z j).2) x)) ∘ fun x => vecCons x fun j => (z j).1)
  simp only [Function.comp_def, withSpin_vecCons] at h
  --> h : ContDiff ℝ ↑⊤ fun x => χ (vecCons (x, σ) (withSpin (fun j => (z j).2) fun j => (z j).1))
  exact ⟨h, (hχ.isTorusFunction.head · · σ z)⟩

/-- The derivative in the first electron, with the others held fixed. -/
theorem firstDeriv_vecCons (k : Fin 3) (x : Space) (σ : Bool) (z : Fin N → Electron) :
    firstDeriv χ k (vecCons (x, σ) z) = slant k (fun x => χ (vecCons (x, σ) z)) x := by
  have h := (hχ.hasFDerivAt_update (fun j => (vecCons (x, σ) z j).2)
    (fun j => (vecCons (x, σ) z j).1) 0).fderiv
  --> h : fderiv ℝ (fun r => χ (Function.update (withSpin (fun j => (vecCons (x, σ) z j).2) fun j => (vecCons (x, σ) z j).1) 0 (r, (vecCons (x, σ) z 0).2))) (vecCons (x, σ) z 0).1 = (fderiv ℝ (fun x_1 => χ (withSpin (fun j => (vecCons (x, σ) z j).2) x_1)) fun j => (vecCons (x, σ) z j).1) ∘SL ContinuousLinearMap.single ℝ (fun x => Space) 0
  refine congr($h (.single k 1)).symm.trans (congrArg (slant k · x) (funext fun r => congrArg χ ?_))
  --> r : Space
  --> ⊢ Function.update (withSpin (fun j => (vecCons (x, σ) z j).2) fun j => (vecCons (x, σ) z j).1) 0 (r, (vecCons (x, σ) z 0).2) = vecCons (r, σ) z
  exact Fin.update_cons_zero (α := fun _ => Electron) (x, σ) z _

/-- A one-body phase shifts the momentum by its gradient. -/
theorem torusKinetic_phased (hΘ : IsTorusSmooth e n (Θ ·)) :
    torusKinetic e n (phased Θ χ) =
      ∑ σ, ∑ k, 1 / 2 * (∫ y in region e n,
        firstMatrix e n (fun z => firstDeriv χ k z + I * axisDeriv Θ k y * χ z) σ (y, y)).re := by
  have hΨ := hχ.phased hΘ
  --> hΨ : IsTorusFermionic e n up (phased Θ χ)
  have hD := hΨ.isTorusFunction_firstDeriv
  --> hD : ∀ (k : Fin 3), IsTorusFunction e n (firstDeriv (phased Θ χ) k)
  have h (k y σ z) : ‖firstDeriv (phased Θ χ) k (vecCons (y, σ) z)‖ =
      ‖firstDeriv χ k (vecCons (y, σ) z) + I * axisDeriv Θ k y * χ (vecCons (y, σ) z)‖ := by
    have hd := ((hΨ.slice σ z).hasSlant k y 0).unique <|
      ((((hΘ.hasSlant k y 0).add_const ↑(∑ j, Θ (z j).1)).mul_const I).cexp.fun_mul
        ((hχ.slice σ z).hasSlant k y 0)).congr_of_eventuallyEq (.of_forall fun _ => by
          --> x✝ : ℝ
          --> ⊢ (fun t => phased Θ χ (vecCons (y + t • EuclideanSpace.single k 1, σ) z)) x✝ = (fun i => exp ((↑(Θ (y + i • EuclideanSpace.single k 1)) + ↑(∑ j, Θ (z j).1)) * I) * χ (vecCons (y + i • EuclideanSpace.single k 1, σ) z)) x✝
          simp only [phased, cis, Fin.sum_univ_succ, Matrix.cons_val_zero, Matrix.cons_val_succ,
            Complex.ofReal_add])
    rw [zero_smul, add_zero, slant_ofReal hΘ.1, ← Complex.ofReal_add] at hd
    --> hd : slant k (fun x => phased Θ χ (vecCons (x, σ) z)) y = exp (↑(Θ y + ∑ j, Θ (z j).1) * I) * ((fun x => ↑(axisDeriv Θ k x)) y * I) * χ (vecCons (y, σ) z) + exp (↑(Θ y + ∑ j, Θ (z j).1) * I) * slant k (fun x => χ (vecCons (x, σ) z)) y
    rw [hΨ.firstDeriv_vecCons, hχ.firstDeriv_vecCons, hd, mul_assoc, ← mul_add, norm_mul,
      Complex.norm_exp_ofReal_mul_I, one_mul, add_comm, mul_comm I]
  rw [torusKinetic_eq_sum hχ.2 hχ.3 hΨ.1 hΨ.4, Finset.sum_comm]
  --> ⊢ 1 / 2 * ∑ k, (torusInner e n (firstDeriv (phased Θ χ) k) (firstDeriv (phased Θ χ) k)).re = ∑ y, ∑ x, 1 / 2 * (∫ (y_1 : Space) in region e n, firstMatrix e n (fun z => firstDeriv χ y z + I * ↑(axisDeriv Θ y y_1) * χ z) x (y_1, y_1)).re
  simp only [(hD _).torusInner_eq_sum (hD _), Complex.re_sum, Finset.mul_sum]
  --> ⊢ ∑ x, ∑ i, 1 / 2 * (∫ (r : Space) in region e n, torusInner e n (fun x_1 => firstDeriv (phased Θ χ) x (vecCons (r, i) x_1)) fun x_1 => firstDeriv (phased Θ χ) x (vecCons (r, i) x_1)).re = …
  simp only [firstMatrix, torusInner_self, h]

/-- **The kinetic energy after the multiplier and the phase.** -/
theorem torusKinetic_phased_convolve (hΘ : IsTorusSmooth e n (Θ ·)) {W : Bool → Weight Space}
    {w : Bool → Space → ℂ} (hW : ∀ σ, IsMultiplier (W σ) (w σ)) (c : Fin 3 → ℝ) :
    torusKinetic e n (phased Θ (convolve W χ)) =
      torusKinetic e n (phased Θ χ) +
        (∑ σ, ∑ k, feedbackEnergy e n (w σ) k (axisDeriv Θ k) (c k) (firstMatrix e n χ σ)).re := by
  have ⟨_, he, hn, hp⟩ := hχ
  --> toIsFermionic✝ : IsFermionic up χ;  he : 0 < cellVolume e;  hn : 0 < n
  --> hp : ∀ (σ : Fin (N + 1) → Bool), IsMultiPeriodic e n fun x => χ (withSpin σ x)
  simp only [hχ.torusKinetic_phased hΘ, (hχ.convolve W).torusKinetic_phased hΘ, Complex.re_sum,
    ← Finset.sum_add_distrib]
  --> ⊢ ∑ σ, ∑ k, 1 / 2 * (∫ (y : Space) in region e n, firstMatrix e n (fun z => firstDeriv (convolve W χ) k z + I * ↑(axisDeriv Θ k y) * convolve W χ z) σ (y, y)).re = ∑ x, ∑ x_1, (1 / 2 * (∫ (y : Space) in region e n, firstMatrix e n (fun z => firstDeriv χ x_1 z + I * ↑(axisDeriv Θ x_1 y) * χ z) x (y, y)).re + (feedbackEnergy e n (w x) x_1 (axisDeriv Θ x_1) (c x_1) (firstMatrix e n χ x)).re)
  refine Fintype.sum_congr _ _ fun σ => Fintype.sum_congr _ _ fun k => ?_
  --> σ : Bool;  k : Fin 3
  --> ⊢ … = 1 / 2 * (∫ (y : Space) in region e n, firstMatrix e n (fun z => firstDeriv χ k z + I * ↑(axisDeriv Θ k y) * χ z) σ (y, y)).re + (feedbackEnergy e n (w σ) k (axisDeriv Θ k) (c k) (firstMatrix e n χ σ)).re
  have hG := slant_ofReal hΘ.1 k ▸ hΘ.slant k
  --> hG : IsTorusSmooth e n fun x => ↑(axisDeriv Θ k x)
  generalize axisDeriv Θ k = G at hG ⊢
  --> G : Space → ℝ;  hG : IsTorusSmooth e n fun x => ↑(G x)
  --> ⊢ 1 / 2 * (∫ (y : Space) in region e n, firstMatrix e n (fun z => firstDeriv (convolve W χ) k z + I * ↑(G y) * convolve W χ z) σ (y, y)).re = 1 / 2 * (∫ (y : Space) in region e n, firstMatrix e n (fun z => firstDeriv χ k z + I * ↑(G y) * χ z) σ (y, y)).re + (feedbackEnergy e n (w σ) k G (c k) (firstMatrix e n χ σ)).re
  have hχ' := hχ.isTorusFunction_firstDeriv k
  --> hχ' : IsTorusFunction e n (firstDeriv χ k)
  have b₀ := isBdd_of_isTorusFunction hχ.isTorusFunction
  --> b₀ : IsBdd χ
  have b₁ := isBdd_of_isTorusFunction hχ'
  -- `D y` is the derivative, shifted by the force at `y`.
  --> b₁ : IsBdd (firstDeriv χ k)
  let D (y z) := firstDeriv χ k z + I * G y * χ z
  have hD (y) : IsTorusFunction e n (D y) := ⟨hχ'.1.add (hχ.continuous.const_mul _),
    fun τ m x => by simp only [D, hχ'.2 τ m, hp τ m], (b₁.add ((IsBdd.const _).mul b₀)).2⟩
  have hconv (y z) :
      firstDeriv (convolve W χ) k z + I * G y * convolve W χ z = convolve W (D y) z := by
    refine .trans (congrArg (· + _) ?_) ((b₁.comp _).avg_add_mul (b₀.comp _) _ _).symm
    --> ⊢ firstDeriv (convolve W χ) k z = (Weight.pi fun i => W (z i).2).avg fun y => firstDeriv χ k fun i => ((z i).1 - y i, (z i).2)
    simp only [firstDeriv, convolve_withSpin]
    --> ⊢ (fderiv ℝ (fun x => (Weight.pi fun i => W (z i).2).avg fun s => χ (withSpin (fun i => (z i).2) (x - s))) fun i => (z i).1) (Pi.single 0 (EuclideanSpace.single k 1)) = (Weight.pi fun i => W (z i).2).avg fun y => (fderiv ℝ (fun x => χ (withSpin (fun i => (z i).2) x)) fun i => (z i).1 - y i) (Pi.single 0 (EuclideanSpace.single k 1))
    exact (fderiv_avg_comp_sub he hn _ (hχ.smooth _) (hp _) _).2 _
  have mean {F : Space × (Fin (N + 1) → Electron) → ℂ} (hF : IsBdd F) :=
    hasMean_of_isBdd ((hF.comp fun p : _ × Space × Dipole => (p.2.1, vecCons (p.2.2.1, σ) p.1)).mul
        (hF.comp fun p : _ × Space × Dipole => (p.2.1, vecCons (p.2.2.2, σ) p.1)).conjugate)
      (configMeasure (region e n))
  --> mean : ∀ {F : Space × (Fin (N + 1) → Electron) → ℂ}, IsBdd F → HasMean (configMeasure (region e n)) (fun a x => F ((a, x).2.1, vecCons ((a, x).2.2.1, σ) (a, x).1) * (starRingEnd ℂ) (F ((a, x).2.1, vecCons ((a, x).2.2.2, σ) (a, x).1))) fun x => ∫ (a : Fin N → Electron), F ((a, x).2.1, vecCons ((a, x).2.2.1, σ) (a, x).1) * (starRingEnd ℂ) (F ((a, x).2.1, vecCons ((a, x).2.2.2, σ) (a, x).1)) ∂configMeasure (region e n)
  have bG := hG.isBdd he hn
  --> bG : IsBdd fun x => ↑(G x)
  have m₁ := mean ((b₁.comp Prod.snd).add (((bG.map (I * ·)).comp Prod.fst).mul (b₀.comp Prod.snd)))
  have m₀ {u : Space → ℂ} (hu : IsBdd u) := ((mean (b₀.comp Prod.snd)).comp
    fun p : Space × Dipole => (p.1, p.1 + p.2.1, p.1 + p.2.2)).mul (hu.comp Prod.fst)
  have total {F f} (h : HasMean (configMeasure (N := N) (region e n)) F f) :=
    h.integral (volume.restrict (region e n)) fun (_ : Unit) y => y
  -- Apply the identity for one electron with the others held fixed, and then integrate over them.
  --> total : ∀ {F : (Fin N → Electron) → Space → ℂ} {f : Space → ℂ}, HasMean (configMeasure (region e n)) F f → HasMean (configMeasure (region e n)) (fun a y => ∫ (z : Space) in region e n, F a z) fun y => ∫ (z : Space) in region e n, f z
  have key :=
    ((total (m₁.avg (W σ).pair fun y p => (y, y - p.1, y - p.2))).integral_re ()).symm.trans <|
      (integral_congr_ae (.of_forall fun z => by
        --> z : Fin N → Electron  ⊢ (long)
        simpa only [hχ.firstDeriv_vecCons, feedbackEnergy] using
          (hW σ).re_integral_avg_pair he hn (hχ.slice σ z) hG k (c k))).trans <|
      ((total (m₁.comp fun y => (y, y, y))).add ((total ((m₀ (bG.map (· ^ 2 - c k))).feedbackForm
        (m₀ bG) (m₀ ((hG.slant k).isBdd he hn)) (hW σ).schwartz k)).mul (.const 2))).integral_re ()
  simp only [hconv, firstMatrix, feedbackEnergy,
    (hD _).torusInner_convolve_vecCons (hD _) continuous_id',
    ((hD _).tail _).torusInner_convolve he hn (hW · |>.unitary) ((hD _).tail _)]
  simp only [torusInner, D, key, two_mul, Complex.add_re]
  ring

end IsTorusFermionic

end Jellium.Meter

end Jellium.Upper.Meter.Feedback

section Jellium.Upper.Meter.Coupling

/-!
# Coupling the electrons to a meter

The coupling puts the meter in the coherent state `∑ⱼ v(xⱼ)`. In the mean over the records, any
density matrix is then multiplied by the overlap of two coherent states. If the correlation function
of `v` is real, this is just the effect of a random phase.

That is `Correlates.hasMean_coupled`, and `Correlates.hasMean_torusKinetic` gives the kinetic energy
that the coupling adds. Both hold for any normalised wave function.
-/

open MeasureTheory Jellium.Kick Jellium.Math
open Complex (exp)
open Matrix (vecCons)
open scoped Shortcuts ComplexConjugate

namespace Jellium.Meter

variable {e : Fin 3 → Space} {n M up : ℕ} {X ι : Type} [MeasurableSpace X] [Fintype ι]
  {C : Space → ℝ} {u v : ι → Space → ℂ} {φ : ι → Space → ℝ} {F : Space → ℂ} {B : ℝ}
  {Φ : (Fin (M + 1) → Electron) → ℂ}

variable (e n) in
/-- The fields with the modes `u` and `v` have the correlation function `F`. -/
structure Correlates (u v : ι → Space → ℂ) (F : Space → ℂ) : Prop where
  left : ∀ i, IsTorusSmooth e n (u i)
  right : ∀ i, IsTorusSmooth e n (v i)
  sum_eq : ∀ x y, ∑ i, u i x * v i y = F (x - y)

/-- The wave function after the coupling `v`, if the record is `a`. -/
noncomputable def coupled (v : ι → Space → ℂ) (a : ι → ℝ) (Φ : (Fin M → Electron) → ℂ)
    (z : Fin M → Electron) : ℂ :=
  recordAmplitude (fun i => ∑ j, v i (z j).1) a * Φ z

/-! ### The noise -/

theorem noise_self_left (x : Space) (d : Dipole) : noise C (x, x) d = 0 := by simp [noise]

theorem noise_self_right (x : Space) (d : Dipole) : noise C d (x, x) = 0 := by simp [noise]

theorem noise_translate (a : Space) (d d' : Dipole) :
    noise C (a + d.1, a + d.2) (a + d'.1, a + d'.2) = noise C d d' := by
  simp only [noise, add_sub_add_left_eq_sub]

theorem abs_noise_le (C : Space → ℝ) (d d' : Dipole) :
    |noise C d d'| ≤ |C (d.1 - d'.1)| + |C (d.1 - d'.2)| + |C (d.2 - d'.1)| + |C (d.2 - d'.2)| :=
  norm_add_le_of_le (E := ℝ) (norm_sub_le_of_le (norm_sub_le _ _) le_rfl) le_rfl

/-- A bounded covariance gives bounded damping factors. -/
theorem noise_bounds (hB : ∀ r, |C r| ≤ B) (d d' : Dipole) :
    |noise C d d'| ≤ 4 * B ∧ ‖(Real.exp (-noise C d d') : ℂ)‖ ≤ Real.exp (4 * B) ∧
    ‖(Real.exp (-noise C d d' / 2) : ℂ)‖ ≤ Real.exp (4 * B / 2) := by
  have h : |noise C d d'| ≤ 4 * B := (abs_noise_le C d d').trans <|
    (add_le_add (add_le_add_three (hB _) (hB _) (hB _)) (hB _)).trans_eq (by ring)
  simp only [Complex.norm_of_nonneg (Real.exp_nonneg _), Real.exp_le_exp]
  --> ⊢ |noise C d d'| ≤ 4 * B ∧ -noise C d d' ≤ 4 * B ∧ -noise C d d' / 2 ≤ 4 * B / 2
  exact ⟨h, (neg_le_abs _).trans h, by linear_combination (neg_le_abs _).trans h / 2⟩

/-- The noise of the meter preserves homogeneity. -/
theorem areUniform_damped {Γ₁ : Bool → Dipole → ℂ} {Γ₂ : Bool → Bool → Dipole → Dipole → ℂ}
    (h : AreUniform Γ₁ Γ₂) (hC : Continuous C) (hB : ∀ r, |C r| ≤ B) :
    AreUniform (fun σ d => Real.exp (-noise C d d / 2) * Γ₁ σ d)
      fun σ τ d d' => damped C d d' (Γ₂ σ τ d d') 0 := by
  obtain ⟨B₁, B₂, h₁, h₂⟩ := h.bounded
  --> B₁ B₂ : ℝ;  h₁ : ∀ (σ : Bool) (d : Dipole), ‖Γ₁ σ d‖ ≤ B₁
  --> h₂ : ∀ (σ τ : Bool) (d d' : Dipole), ‖Γ₂ σ τ d d'‖ ≤ B₂
  choose _ hfull hhalf using noise_bounds hB
  --> h✝ : ∀ (d d' : Dipole), |noise C d d'| ≤ 4 * B
  --> hfull : ∀ (d d' : Dipole), ‖↑(Real.exp (-noise C d d'))‖ ≤ Real.exp (4 * B)
  --> hhalf : ∀ (d d' : Dipole), ‖↑(Real.exp (-noise C d d' / 2))‖ ≤ Real.exp (4 * B / 2)
  simp only [damped, sub_zero]
  --> ⊢ AreUniform … fun σ τ d d' => ↑(Real.exp (-noise C d d / 2)) * ↑(Real.exp (-noise C d' d' / 2)) * (↑(Real.exp (-noise C d d')) * Γ₂ σ τ d d')
  refine ⟨fun σ => .fun_mul ?_ (h.1 σ), fun σ τ => .fun_mul ?_ (.fun_mul ?_ (h.2 σ τ)),
      ⟨_, _, fun σ d => norm_mul_le_of_le (hhalf d d) (h₁ σ d), fun σ τ d d' =>
        norm_mul_le_of_le
          (norm_mul_le_of_le (hhalf d d) (hhalf d' d')) (norm_mul_le_of_le (hfull d d') (h₂ ..))⟩,
      fun _ _ _ => by rw [noise_translate, h.translate₁],
      fun _ _ _ _ _ => by simp only [noise_translate, h.translate₂]⟩ <;>
    unfold noise <;> fun_prop

/-! ### The coupling -/

/-- For each record, the electrons are left in a fermionic wave function. -/
protected theorem IsTorusFermionic.coupled (hΦ : IsTorusFermionic e n up Φ)
    (hv : ∀ i, IsTorusSmooth e n (v i)) (a : ι → ℝ) : IsTorusFermionic e n up (coupled v a Φ) :=
  hΦ.collective_mul hv (recordAmplitude · a) <| .cexp <| .sum fun i _ =>
    have h := contDiff_apply ℝ (fun _ => ℂ) i
    h.mul (contDiff_const.sub ((h.add (Complex.conjCLE.contDiff.comp h)).div_const 2))

/-- The feedback for the record `a` is smooth, and may be differentiated term by term. -/
theorem isTorusSmooth_feedback (hφ : ∀ i, IsTorusSmooth e n (φ i ·)) (a : ι → ℝ) :
    IsTorusSmooth e n (fun x => (∑ i, a i * φ i x : ℝ)) ∧
    ∀ k, axisDeriv (fun x => ∑ i, a i * φ i x) k = fun x => ∑ i, a i * axisDeriv (φ i) k x := by
  refine ⟨mod_cast IsTorusSmooth.sum fun i => (IsTorusSmooth.const (a i)).mul (hφ i), fun k => ?_⟩
  --> k : Fin 3
  have hd (i) : Differentiable ℝ (φ i) :=
    (Complex.reCLM.contDiff.comp (hφ i).1).differentiable (by simp)
  ext x
  --> x : Space  ⊢ axisDeriv (fun x => ∑ i, a i * φ i x) k x = ∑ i, a i * axisDeriv (φ i) k x
  simp only [(HasFDerivAt.fun_sum fun i _ => (hd i x).hasFDerivAt.const_mul (a i)).fderiv,
    axisDeriv, sum_apply, smul_apply, smul_eq_mul]

namespace Correlates

theorem isTorusSmooth (h : Correlates e n u v F) : IsTorusSmooth e n F := by
  simpa only [h.sum_eq, sub_zero] using IsTorusSmooth.sum fun i => (h.left i).mul (.const (v i 0))

theorem slant_left (h : Correlates e n u v F) (k : Fin 3) :
    Correlates e n (slant k <| u ·) v (slant k F) := by
  refine ⟨fun i => (h.left i).slant k, h.right, fun x y => ?_⟩
  --> x y : Space  ⊢ ∑ i, slant k (u i) x * v i y = slant k F (x - y)
  have hd := HasDerivAt.fun_sum (u := .univ) fun i _ => ((h.1 i).hasSlant k x 0).mul_const (v i y)
  --> hd : HasDerivAt (fun y_1 => ∑ i, u i (x + y_1 • EuclideanSpace.single k 1) * v i y) (∑ i, slant k (u i) (x + 0 • EuclideanSpace.single k 1) * v i y) 0
  simp only [h.sum_eq, add_sub_right_comm] at hd
  --> hd : HasDerivAt (fun y_1 => F (x - y + y_1 • EuclideanSpace.single k 1)) … 0
  simpa only [zero_smul, add_zero] using hd.unique (h.isTorusSmooth.hasSlant k (x - y) 0)

theorem axisDeriv_left (h : Correlates e n (φ · ·) v F) (k : Fin 3) :
    Correlates e n (fun i x => axisDeriv (φ i) k x) v (slant k F) := by
  simpa only [slant_ofReal (h.left _).1] using h.slant_left k

/-- The correlation of two gradients is minus the curvature of the correlation. -/
theorem sum_slant_mul_slant (h : Correlates e n u v F) (k : Fin 3) (x : Space) :
    ∑ i, slant k (u i) x * slant k (v i) x = -slant k (slant k F) 0 := by
  have hd := HasDerivAt.fun_sum (u := .univ) fun i _ =>
    ((h.right i).hasSlant k x 0).const_mul (slant k (u i) x)
  --> hd : HasDerivAt (fun y => ∑ i, slant k (u i) x * v i (x + y • EuclideanSpace.single k 1)) (∑ i, slant k (u i) x * slant k (v i) (x + 0 • EuclideanSpace.single k 1)) 0
  simp only [(h.slant_left k).sum_eq] at hd
  --> hd : HasDerivAt (fun y => slant k F (x - (x + y • EuclideanSpace.single k 1))) … 0
  simpa only [zero_smul, add_zero, sub_self] using
    hd.unique (((h.isTorusSmooth.slant k).hasSlant k).comp_const_sub x x 0)

theorem sum_mul_sum (h : Correlates e n u v F) (x : Space) (y : Fin M → Space) :
    ∑ i, u i x * ∑ j, v i (y j) = ∑ j, F (x - y j) := by
  simp only [← h.sum_eq, Finset.mul_sum]
  --> ⊢ ∑ x_1, ∑ i, u x_1 x * v x_1 (y i) = ∑ x_1, ∑ i, u i x * v i (y x_1)
  exact Finset.sum_comm

theorem sum_sum_mul_sum (h : Correlates e n u v F) (x y : Fin M → Space) :
    ∑ i, (∑ j, u i (x j)) * ∑ j, v i (y j) = ∑ j, ∑ l, F (x j - y l) := by
  simp only [← h.sum_mul_sum, Finset.sum_mul]
  --> ⊢ ∑ x_1, ∑ i, u x_1 (x i) * ∑ j, v x_1 (y j) = ∑ x_1, ∑ i, u i (x x_1) * ∑ j, v i (y j)
  exact Finset.sum_comm

variable (h : Correlates e n v (fun i x => conj (v i x)) (C ·))
include h

theorem sub_comm (x y : Space) : C (x - y) = C (y - x) := by
  rw [← Complex.ofReal_inj, ← Complex.conj_ofReal, ← h.sum_eq, ← h.sum_eq]
  --> ⊢ (starRingEnd ℂ) (∑ i, v i x * (starRingEnd ℂ) (v i y)) = ∑ i, v i y * (starRingEnd ℂ) (v i x)
  simp only [map_sum, map_mul, Complex.conj_conj, mul_comm]

variable (hΦ : IsTorusFermionic e n up Φ)
include hΦ

theorem isBdd_sum {z : X → Fin (M + 1) → Electron} (hz : Measurable z) (i : ι) :
    IsBdd fun x => ∑ j, v i (z x j).1 :=
  .sum fun _ => ((h.left i).isBdd hΦ.2 hΦ.3).comp _

/-- The mean of the full density matrix, with a source `u` for the record. -/
theorem hasMean_coupled {u : ι → X → ℂ} (hu : ∀ i, IsBdd (u i)) (z z' : X → Fin (M + 1) → Electron)
    (hz : Measurable z := by fun_prop) (hz' : Measurable z' := by fun_prop) :
    HasMean (recordLaw ι) (fun a x =>
        exp (∑ i, u i x * (a i - u i x / 2)) * (coupled v a Φ (z x) * conj (coupled v a Φ (z' x))))
      fun x => Real.exp (-(∑ j, ∑ l, noise C ((z x j).1, (z' x j).1) ((z x l).1, (z' x l).1)) / 2) *
        (exp (∑ i, u i x * (∑ j, v i (z x j).1 + conj (∑ j, v i (z' x j).1))) *
          (Φ (z x) * conj (Φ (z' x)))) := by
  have hb := isBdd_of_isTorusFunction hΦ.isTorusFunction
  --> hb : IsBdd Φ
  refine ((hasMean_recordAmplitude hu (h.isBdd_sum hΦ hz) (h.isBdd_sum hΦ hz')).mul
    ((hb.comp z).mul (hb.comp z').conjugate)).congr (fun a x => ?_) fun x => ?_
  --> a : ι → ℝ;  x : X
  --> ⊢ Φ (z x) * (starRingEnd ℂ) (Φ (z' x)) * (… * (recordAmplitude (fun x_1 => ∑ j, v x_1 (z x j).1) a * (starRingEnd ℂ) (recordAmplitude (fun x_1 => ∑ j, v x_1 (z' x j).1) a))) = exp (∑ i, u i x * (↑(a i) - u i x / 2)) * …
  · simp only [coupled, map_mul]
    --> ⊢ … = … * (recordAmplitude (fun x_1 => ∑ j, v x_1 (z x j).1) a * Φ (z x) * ((starRingEnd ℂ) (recordAmplitude (fun x_1 => ∑ j, v x_1 (z' x j).1) a) * (starRingEnd ℂ) (Φ (z' x))))
    ring
  --> x : X  ⊢ (long)
  · rw [← mul_assoc, mul_comm, mul_comm (Φ _ * _), Complex.ofReal_exp]
    refine congrArg (exp · * _) ?_
    --> ⊢ ∑ i, ((∑ j, v i (z x j).1) * … - ((∑ j, v i (z x j).1) * (starRingEnd ℂ) (∑ j, v i (z x j).1) + (∑ j, v i (z' x j).1) * (starRingEnd ℂ) (∑ j, v i (z' x j).1)) / 2) = ↑((-∑ j, ∑ l, noise C ((z x j).1, (z' x j).1) ((z x l).1, (z' x l).1)) / 2)
    have hswap : ∑ j, ∑ l, C ((z' x j).1 - (z x l).1) = ∑ j, ∑ l, C ((z x j).1 - (z' x l).1) :=
      Finset.sum_comm.trans (by simp only [h.sub_comm (z' x _).1])
    simp only [noise, Finset.sum_sub_distrib, Finset.sum_add_distrib, ← Finset.sum_div, map_sum,
      h.sum_sum_mul_sum, hswap]
    --> ⊢ ∑ j, ∑ l, ↑(C ((z x j).1 - (z' x l).1)) - (∑ j, ∑ l, ↑(C ((z x j).1 - (z x l).1)) + ∑ j, ∑ l, ↑(C ((z' x j).1 - (z' x l).1))) / 2 = ↑(-(∑ x_1, ∑ x_2, C ((z x x_1).1 - (z x x_2).1) - ∑ x_1, ∑ x_2, C ((z x x_1).1 - (z' x x_2).1) - ∑ j, ∑ l, C ((z x j).1 - (z' x l).1) + ∑ x_1, ∑ x_2, C ((z' x x_1).1 - (z' x x_2).1)) / 2)
    push_cast
    --> ⊢ … = -(∑ j, ∑ l, ↑(C ((z x j).1 - (z x l).1)) - ∑ j, ∑ l, ↑(C ((z x j).1 - (z' x l).1)) - ∑ j, ∑ l, ↑(C ((z x j).1 - (z' x l).1)) + ∑ j, ∑ l, ↑(C ((z' x j).1 - (z' x l).1))) / 2
    ring

/-- The coupling is an isometry. -/
theorem hasMean_density :
    HasMean (recordLaw ι) (fun a z => (‖coupled v a Φ z‖ ^ 2 : ℝ)) fun z => (‖Φ z‖ ^ 2 : ℝ) := by
  simpa [noise_self_left, Complex.mul_conj'] using h.hasMean_coupled hΦ (fun _ => .const 0) id id

/-- The product rule, since the amplitude of the record depends on the first electron too. -/
theorem firstDeriv_coupled (a : ι → ℝ) (k : Fin 3) (z : Fin (M + 1) → Electron) :
    let Z (i) := ∑ j, v i (z j).1
    firstDeriv (coupled v a Φ) k z = recordAmplitude Z a *
      (firstDeriv Φ k z + ∑ i, Φ z * slant k (v i) (z 0).1 * (a i - (Z i + conj (Z i)))) := by
  -- The correlation function is real, so the coupling gives the electron no mean momentum.
  have hreal := (h.slant_left k).sum_mul_sum (z 0).1 fun j => (z j).1
  --> hreal : ∑ i, slant k (v i) (z 0).1 * ∑ j, (starRingEnd ℂ) (v i (z j).1) = ∑ j, slant k (fun x => ↑(C x)) ((z 0).1 - (z j).1)
  simp only [slant_ofReal h.isTorusSmooth.1, ← Complex.ofReal_sum, ← map_sum] at hreal
  --> hreal : ∑ x, slant k (v x) (z 0).1 * (starRingEnd ℂ) (∑ x_1, v x (z x_1).1) = ↑(∑ i, axisDeriv C k ((z 0).1 - (z i).1))
  replace hreal := sub_eq_zero.2 (Complex.conj_eq_iff_real.2 ⟨_, hreal⟩)
  --> hreal : (starRingEnd ℂ) (∑ x, …) - ∑ x, slant k (v x) (z 0).1 * (starRingEnd ℂ) (∑ x_1, v x (z x_1).1) = 0
  obtain ⟨⟨x, σ⟩, z, rfl⟩ : ∃ x z', vecCons x z' = z := ⟨_, _, Matrix.cons_head_tail z⟩
  --> ⊢ let Z := fun i => ∑ j, v i (vecCons (x, σ) z j).1; firstDeriv (coupled v a Φ) k (vecCons (x, σ) z) = recordAmplitude Z a * (firstDeriv Φ k (vecCons (x, σ) z) + ∑ i, Φ (vecCons (x, σ) z) * slant k (v i) (vecCons (x, σ) z 0).1 * …)
  have hZ (i) : HasSlant k (fun x => ∑ j, v i (vecCons (x, σ) z j).1) (slant k (v i)) := by
    simp only [Fin.sum_univ_succ, Matrix.cons_val_zero, Matrix.cons_val_succ]
    --> ⊢ HasSlant k (fun x => v i x + ∑ x, v i (z x).1) (slant k (v i))
    exact fun x t => ((h.left i).hasSlant k x t).add_const _
  have hΨ := hΦ.coupled h.left a
  --> hΨ : IsTorusFermionic e n up (coupled v a Φ)
  have hd := ((hΨ.slice σ z).hasSlant k x 0).unique <|
    (HasDerivAt.fun_sum fun i _ => (hZ i x 0).fun_mul
      ((((hZ i x 0).fun_add ((hZ i).conjugate x 0)).div_const 2).const_sub (a i : ℂ))).cexp.fun_mul
      ((hΦ.slice σ z).hasSlant k x 0)
  simp only [zero_smul, add_zero] at hd
  rw [hΨ.firstDeriv_vecCons, hΦ.firstDeriv_vecCons, hd, mul_assoc, ← mul_add, add_comm (_ * Φ _)]
  refine congrArg₂ HMul.hMul rfl (add_left_cancel_iff.2
    (eq_of_sub_eq_zero (.trans ?_ (mul_eq_zero_of_left hreal (-Φ (vecCons (x, σ) z) / 2)))))
  rw [map_sum, ← Finset.sum_sub_distrib, Finset.sum_mul, Finset.sum_mul, ← Finset.sum_sub_distrib]
  refine Fintype.sum_congr _ _ fun i => ?_
  --> i : ι  ⊢ (long)
  simp only [map_mul, Complex.conj_conj, Matrix.cons_val_zero]
  ring

/-- The coupling adds the kinetic energy `|∇v|² / 2`, whatever the state. -/
theorem hasMean_torusKinetic (hnorm : ∫ z, ‖Φ z‖ ^ 2 ∂configMeasure (region e n) = 1) {t : ℝ}
    (ht : ∀ x, ∑ k, ∑ i, ‖slant k (v i) x‖ ^ 2 = 2 * t) :
    HasMean (recordLaw ι) (fun a (_ : Unit) => torusKinetic e n (coupled v a Φ))
      fun _ => ↑(torusKinetic e n Φ + t) := by
  have hdens {Ψ : (Fin (M + 1) → Electron) → ℂ} (hΨ : IsFermionic up Ψ) (z) :
      kineticDensity Ψ 0 z = 1 / 2 * ∑ k, ‖firstDeriv Ψ k z‖ ^ 2 :=
    hΨ.kineticDensity_withSpin 0 (fun i => (z i).2) fun i => (z i).1
  have mean : HasMean (recordLaw ι) (fun a z => kineticDensity (coupled v a Φ) 0 z)
      fun z => ↑(kineticDensity Φ 0 z + t * ‖Φ z‖ ^ 2) := by
    refine ((HasMean.sum fun k =>
        hasMean_norm_sq (fun i => (isBdd_of_isTorusFunction hΦ.isTorusFunction).mul
            ((((h.left i).slant k).isBdd hΦ.2 hΦ.3).comp fun z => (z 0).1))
          (h.isBdd_sum hΦ measurable_id')
          (isBdd_of_isTorusFunction (hΦ.isTorusFunction_firstDeriv k))).mul
        (.const (1 / 2 : ℝ))).congr (fun a z => ?_) fun z => ?_ <;>
      simp only [← Complex.ofReal_pow, ← Complex.ofReal_sum, ← Complex.ofReal_add,
        ← Complex.ofReal_mul, Complex.ofReal_inj]
    --> a : ι → ℝ;  z : Fin (M + 1) → Electron
    --> ⊢ 1 / 2 * ∑ i, ‖recordAmplitude (fun x => ∑ j, v x (z j).1) a * (firstDeriv Φ i z + ∑ i_1, Φ z * slant i (v i_1) (z 0).1 * (↑(a i_1) - (∑ j, v i_1 (z j).1 + (starRingEnd ℂ) (∑ j, v i_1 (z j).1))))‖ ^ 2 = kineticDensity (coupled v a Φ) 0 z
    · simp only [hdens (hΦ.coupled h.left a).1, h.firstDeriv_coupled hΦ]
    --> z : Fin (M + 1) → Electron
    --> ⊢ 1 / 2 * ∑ i, (‖firstDeriv Φ i z‖ ^ 2 + ∑ i_1, ‖Φ z * slant i (v i_1) (z 0).1‖ ^ 2) = kineticDensity Φ 0 z + t * ‖Φ z‖ ^ 2
    · simp only [hdens hΦ.1, Finset.sum_add_distrib, norm_mul, mul_pow, ← Finset.mul_sum, ht]
      --> ⊢ 1 / 2 * (∑ x, ‖firstDeriv Φ x z‖ ^ 2 + ‖Φ z‖ ^ 2 * (2 * t)) = 1 / 2 * ∑ x, ‖firstDeriv Φ x z‖ ^ 2 + t * ‖Φ z‖ ^ 2
      ring
  refine (mean.integral (configMeasure (region e n)) fun _ z => z).congr
    (fun _ _ => integral_complex_ofReal) fun _ => ?_
  --> x✝ : Unit
  --> ⊢ ∫ (z : Fin (M + 1) → Electron), ↑(kineticDensity Φ 0 z + t * ‖Φ z‖ ^ 2) ∂configMeasure (region e n) = ↑(torusKinetic e n Φ + t)
  have hΩ := isCompact_region e n
  --> hΩ : IsCompact (region e n)
  rw [integral_complex_ofReal,
    integral_add (integrable_configMeasure hΩ (hΦ.continuous_kineticDensity 0))
      ((integrable_configMeasure hΩ (hΦ.continuous.norm.fun_pow 2)).const_mul t),
    integral_const_mul, hnorm, mul_one, torusKinetic]

end Correlates

end Jellium.Meter

end Jellium.Upper.Meter.Coupling

section Jellium.Upper.Meter.Torus

/-!
# The metered sea on the torus

We couple the kicked sea to the meter, read its record `a`, apply the multiplier, and give each
electron the phase `a · φ`. The result is a mixture of wave functions. In the mean over the records,
a factor `a · ∇φ` becomes a one-body sum over the electrons of the ket and the bra.

The torus has `n ^ 3` cells with the edges `e`, and `M + 2` electrons, which fill the momenta `K`.
The result is `IsTorusMeter.hasPeriodicState`.
-/

open MeasureTheory Jellium.Kick Jellium.Math
open Complex (I exp)
open Matrix (vecCons)
open scoped Shortcuts ComplexConjugate

namespace Jellium.Meter

variable (e : Fin 3 → Space) (n : ℕ) (K : Bool → Finset (Fin 3 → ℤ)) (J : Bool → Bool → Space → ℝ)
  (C : Space → ℝ) (L : Space → ℂ) (N : Space → ℝ) {M : ℕ} {ι : Type} [Fintype ι]
  {v : ι → Space → ℂ} {φ : ι → Space → ℝ} {F ℓ : Space → ℂ}

/-- The coupling `v` and the feedback `φ` have the correlation functions `C`, `L` and `N`. -/
structure IsTorusMeter (v : ι → Space → ℂ) (φ : ι → Space → ℝ) : Prop where
  kick : Correlates e n v (fun i x => conj (v i x)) (C ·)
  link : Correlates e n (φ · ·) v L
  feedback : Correlates e n (φ · ·) (φ · ·) (N ·)
  even : ∀ r, L (-r) = L r

/-- `meteredConnected` on the torus. -/
noncomputable def torusMetered (σ τ : Bool) (d d' : Dipole) : ℂ :=
  damped C d d' (torusGamma₂ e n K J σ τ d d') (torusGamma₁ e n K J σ d * torusGamma₁ e n K J τ d')

/-- `fieldMoment` on the torus. -/
noncomputable def torusFieldMoment (σ : Bool) (j : ℕ) (ℓ : Space → ℂ) (d : Dipole) : ℂ :=
  (cauchyWeight j).avg fun θ => Real.exp (-noise C d d / 2) *
    (exp (cis θ * (ℓ d.1 + conj (ℓ d.2))) * torusMoment e n K
      (fun x => tilt (dipoleKick (J σ x.2) d) ℓ (cis θ) x.1) ![(d.1, σ)] ![(d.2, σ)])

/-- `feedbackKinetic` on the torus. -/
noncomputable def torusFeedback (w : Bool → Space → ℂ) : ℝ :=
  ∑ σ, ∑ k, (feedbackForm (w σ) k (torusFieldMoment e n K J C σ 2 fun t => slant k L (-t))
    (torusFieldMoment e n K J C σ 1 fun t => slant k L (-t))
    (torusFieldMoment e n K J C σ 1 fun t => slant k (slant k L) (-t))).re

variable {e n K J C L N}

theorem isPairFunction_fedBack (hJ : IsPairFunction J) (hL : ContDiff ℝ (⊤ : ℕ∞) L)
    (heven : ∀ r, L (-r) = L r) : IsPairFunction (fedBack J L) :=
  ⟨fun σ τ => (hJ.smooth σ τ).add (contDiff_const.mul (Complex.reCLM.contDiff.comp hL)),
    fun σ τ r => by simp only [fedBack, hJ.even, heven], fun σ τ => by unfold fedBack; /-> ⊢ (fun r => J σ τ r + 2 * (L r).re) = fun r => J τ σ r + 2 * (L r).re -/ rw [hJ.symm]⟩

theorem feedbackForm_const_mul (w : Space → ℂ) (k : Fin 3) (m : ℂ) (Γ₂ Γ₁ Γ' : Dipole → ℂ) :
    feedbackForm w k (m * Γ₂ ·) (m * Γ₁ ·) (m * Γ' ·) = m * feedbackForm w k Γ₂ Γ₁ Γ' := by
  simp only [feedbackForm, sandwich, mul_left_comm _ m, integral_const_mul, ← mul_add,
    mul_div_assoc]

section Sea

variable (hJ : IsTorusJastrow e n J) (hK : IsFilling e n K) (q : Fin (M + 2) ≃ Σ s, K s)
include hJ

theorem isTorusField_tilt (hℓ : IsTorusSmooth e n ℓ) (σ : Bool) (d : Dipole) (z : ℂ) :
    IsTorusField e n fun x => tilt (dipoleKick (J σ x.2) d) ℓ z x.1 :=
  have h := (IsTorusSmooth.const z).mul (hℓ.add hℓ.conjugate)
  (hJ.isTorusField σ d).mul ⟨h.continuous.cexp.fst', fun _ m r => congrArg exp (h.2 m r)⟩

include hK

theorem isTorusFermionic_kicked :
    IsTorusFermionic e n (K true).card (kicked J (seaState e n q)) ∧
    ∫ z, ‖kicked J (seaState e n q) z‖ ^ 2 ∂configMeasure (region e n) = 1 :=
  let ⟨_, hD⟩ := hK.isPeriodicState q
  ⟨⟨hJ.isFermionic_kicked hD.1, hK.1, hK.2, hJ.periodic_kicked hD.periodic⟩,
    by simp only [kicked, norm_mul, norm_cis, one_mul, hD.normalised]⟩

/-- A source for the other electrons only changes their kick. -/
theorem integral_exp_mul_kicked (hℓ : IsTorusSmooth e n ℓ) (σ : Bool) (y : Space) (d : Dipole)
    (s : ℂ) :
    ∫ z, exp (s * ∑ j, (ℓ ((z j).1 - y) + conj (ℓ ((z j).1 - y)))) *
        (kicked J (seaState e n q) (vecCons (y + d.1, σ) z) *
          conj (kicked J (seaState e n q) (vecCons (y + d.2, σ) z))) ∂configMeasure (region e n) =
      (M + 2 : ℂ)⁻¹ * torusMoment e n K (fun x => tilt (dipoleKick (J σ x.2) d) ℓ s x.1)
        ![(d.1, σ)] ![(d.2, σ)] := by
  have hu := isTorusField_tilt hJ hℓ σ d s
  --> hu : IsTorusField e n fun x => tilt (dipoleKick (J σ x.2) d) ℓ s x.1
  have hshift := hK.torusMoment_translate hu (-y) ![(y + d.1, σ)] ![(y + d.2, σ)]
  --> hshift : torusMoment e n K (fun x => tilt (dipoleKick (J σ x.2) d) ℓ s x.1) ((fun z => (-y + z.1, z.2)) ∘ ![(y + d.1, σ)]) ((fun z => (-y + z.1, z.2)) ∘ ![(y + d.2, σ)]) = torusMoment e n K (fun z => tilt (dipoleKick (J σ (-y + z.1, z.2).2) d) ℓ s (-y + z.1, z.2).1) ![(y + d.1, σ)] ![(y + d.2, σ)]
  have h := hK.integral_prod_mul_seaState (add_comm (M + 1) 1) q
    (hu.1.comp₂ (continuous_fst.const_add (-y)) continuous_snd)
    (fun _ => mul_ne_zero (Complex.exp_ne_zero _) (Complex.exp_ne_zero _))
    ![(y + d.1, σ)] ![(y + d.2, σ)]
  refine (integral_congr_ae (.of_forall fun z => ?_)).trans
    (h.trans (congrArg₂ _ ?_ (hshift.symm.trans ?_)))
  --> z : Fin (M + 1) → Electron
  --> ⊢ … = (∏ i, tilt (dipoleKick (J σ (-y + (z i).1, (z i).2).2) d) ℓ s (-y + (z i).1, (z i).2).1) * (seaState e n q (Matrix.vecAppend ⋯ ![(y + d.1, σ)] z) * (starRingEnd ℂ) (seaState e n q (Matrix.vecAppend ⋯ ![(y + d.2, σ)] z)))
  · simp only [Matrix.cons_vecAppend, Matrix.empty_vecAppend, kicked, map_mul,
      mul_mul_mul_comm _ (seaState ..), tilt, dipoleKick, Finset.prod_mul_distrib, ← cis_sum,
      ← Complex.exp_sum, conj_cis, ← cis_add, hJ.jastrowPhase_vecCons, ← sub_eq_add_neg,
      add_sub_add_right_eq_sub, neg_add_eq_sub, sub_sub, Finset.sum_sub_distrib, ← Finset.mul_sum]
    ring
  --> ⊢ ↑(M + 1).factorial / ↑(M + 1 + 1).factorial = (↑M + 2)⁻¹
  · rw [Nat.factorial_succ (M + 1), Nat.cast_mul,
      div_mul_cancel_right₀ (Nat.cast_ne_zero.2 (Nat.factorial_ne_zero _))]
    --> ⊢ (↑(M + 1 + 1))⁻¹ = (↑M + 2)⁻¹
    norm_cast
  --> ⊢ torusMoment e n K … ((fun z => (-y + z.1, z.2)) ∘ ![(y + d.1, σ)]) ((fun z => (-y + z.1, z.2)) ∘ ![(y + d.2, σ)]) = torusMoment e n K (fun x => tilt (dipoleKick (J σ x.2) d) ℓ s x.1) ![(d.1, σ)] ![(d.2, σ)]
  · exact congrArg₂ _ (funext fun _ => by simp) (funext fun _ => by simp)

variable (hC : Correlates e n v (fun i x => conj (v i x)) (C ·))
include hC

/-- The mean of the one-particle density matrix, times a power of a field of the record. -/
theorem hasMean_firstMatrix (hF : Correlates e n (φ · ·) v F) (σ : Bool) (j : ℕ) :
    HasMean (recordLaw ι) (fun a (p : Space × Dipole) =>
        wickPower j ↑(∑ i, a i * φ i p.1) ↑(∑ i, φ i p.1 ^ 2) *
          firstMatrix e n (coupled v a (kicked J (seaState e n q))) σ (p.1 + p.2.1, p.1 + p.2.2))
      fun p => (M + 2 : ℂ)⁻¹ * torusFieldMoment e n K J C σ j (fun t => F (-t)) p.2 := by
  -- Average the generating function over the record, and extract the moment by Cauchy's formula.
  refine (((hC.hasMean_coupled (X := Space × Dipole × ℝ × (Fin (M + 1) → Electron))
    (isTorusFermionic_kicked hJ hK q).1
    (fun i => (isBdd_cis.comp (·.2.2.1)).mul (((hF.left i).isBdd hK.1 hK.2).comp (·.1)))
    (fun p => vecCons (p.1 + p.2.1.1, σ) p.2.2.2)
    fun p => vecCons (p.1 + p.2.1.2, σ) p.2.2.2).integral
    (configMeasure (region e n)) fun (p : (Space × Dipole) × ℝ) z => (p.1.1, p.1.2, p.2, z)).avg
    (cauchyWeight j) Prod.mk).congr (fun a p => ?_) fun ⟨y, d⟩ => ?_
  -- For each record, the generating function gives the Wick power of the field.
  --> a : ι → ℝ;  p : Space × Dipole  ⊢ (long)
  · rw [mul_comm, wickPower, ← Weight.avg_const_mul]
    refine Weight.avg_congr _ fun θ => ?_
    --> θ : ℝ  ⊢ (long)
    simp only [integral_const_mul, Complex.ofReal_sum, Finset.mul_sum, Finset.sum_div,
      ← Finset.sum_sub_distrib]
    --> ⊢ exp (∑ x, cis θ * ↑(φ x p.1) * (↑(a x) - cis θ * ↑(φ x p.1) / 2)) * ∫ (a_1 : Fin (M + 1) → Electron), coupled v a (kicked J (seaState e n q)) (vecCons (p.1 + p.2.1, σ) a_1) * (starRingEnd ℂ) (coupled v a (kicked J (seaState e n q)) (vecCons (p.1 + p.2.2, σ) a_1)) ∂configMeasure (region e n) = … * exp (∑ x, (cis θ * ↑(a x * φ x p.1) - cis θ ^ 2 * ↑(φ x p.1 ^ 2) / 2))
    exact (mul_comm ..).trans
      (congrArg (_ * exp ·) (Fintype.sum_congr _ _ fun i => by push_cast; /-> i : ι  ⊢ cis θ * ↑(φ i p.1) * (↑(a i) - cis θ * ↑(φ i p.1) / 2) = cis θ * (↑(a i) * ↑(φ i p.1)) - cis θ ^ 2 * ↑(φ i p.1) ^ 2 / 2 -/ ring))
  -- After the average, it gives the moment in the kicked sea.
  --> x✝ : Space × Dipole;  y : Space;  d : Dipole  ⊢ (long)
  · rw [torusFieldMoment, ← Weight.avg_const_mul]
    refine Weight.avg_congr _ fun θ => ?_
    --> θ : ℝ  ⊢ (long)
    have hsum (x x' : Fin (M + 2) → Space) :
        ∑ i, cis θ * φ i y * (∑ j, v i (x j) + conj (∑ j, v i (x' j))) =
          cis θ * ∑ j, (F (y - x j) + conj (F (y - x' j))) := by
      rw [Finset.sum_add_distrib, ← map_sum, ← hF.sum_mul_sum, ← hF.sum_mul_sum, map_sum,
        ← Finset.sum_add_distrib, Finset.mul_sum]
      --> ⊢ … = ∑ i, cis θ * (↑(φ i y) * ∑ j, v i (x j) + (starRingEnd ℂ) (↑(φ i y) * ∑ j, v i (x' j)))
      simp only [map_mul, Complex.conj_ofReal, mul_assoc, mul_add]
    simp only [hsum, mul_left_comm (M + 2 : ℂ)⁻¹,
      ← integral_exp_mul_kicked hJ hK q hF.isTorusSmooth.comp_neg σ y]
    simp only [Fin.sum_univ_succ (n := M + 1), Matrix.cons_val_zero, Matrix.cons_val_succ,
      noise_self_left, noise_self_right, Finset.sum_const_zero, add_zero, noise_translate, neg_sub,
      sub_add_cancel_left, mul_add (cis θ) (_ + _), Complex.exp_add, mul_assoc, integral_const_mul]

/-- The mean of the two-particle density matrix. -/
theorem hasMean_secondMatrix (σ τ : Bool) : HasMean (recordLaw ι)
    (fun a (p : Dipole × Dipole) => (M + 2) * (M + 1) * torusInner e n
      (fun z => coupled v a (kicked J (seaState e n q)) (vecCons (p.1.1, σ) (vecCons (p.2.1, τ) z)))
      fun z => coupled v a (kicked J (seaState e n q)) (vecCons (p.1.2, σ) (vecCons (p.2.2, τ) z)))
    fun p => damped C p.1 p.2 (torusGamma₂ e n K J σ τ p.1 p.2) 0 := by
  have h := ((hC.hasMean_coupled (X := (Dipole × Dipole) × (Fin M → Electron))
    (isTorusFermionic_kicked hJ hK q).1 (fun _ => .const 0)
    (fun p => vecCons (p.1.1.1, σ) (vecCons (p.1.2.1, τ) p.2))
    fun p => vecCons (p.1.1.2, σ) (vecCons (p.1.2.2, τ) p.2)).integral
    (configMeasure (region e n)) Prod.mk).mul (.const ((M + 2) * (M + 1)))
  simp only [zero_mul, Finset.sum_const_zero, Complex.exp_zero, one_mul] at h
  refine h.congr (fun _ _ => rfl) fun ⟨d, d'⟩ => ?_
  --> x✝ : Dipole × Dipole;  d d' : Dipole  ⊢ (long)
  simp only [Fin.sum_univ_succ, Matrix.cons_val_zero, Matrix.cons_val_succ, noise_self_left,
    noise_self_right, Finset.sum_const_zero, add_zero, integral_const_mul]
  rw [mul_left_comm, ← torusInner, hJ.torusInner_kicked _ _ _ _ hK q, damped, sub_zero, ← mul_assoc]
  --> ⊢ ↑(Real.exp (-(noise C (d.1, d.2) (d.1, d.2) + noise C (d.1, d.2) (d'.1, d'.2) + (noise C (d'.1, d'.2) (d.1, d.2) + noise C (d'.1, d'.2) (d'.1, d'.2))) / 2)) * torusGamma₂ e n K J σ τ d d' = ↑(Real.exp (-noise C d d / 2)) * ↑(Real.exp (-noise C d' d' / 2)) * ↑(Real.exp (-noise C d d')) * torusGamma₂ e n K J σ τ d d'
  simp only [← Complex.ofReal_mul, ← Real.exp_add, noise, hC.sub_comm d'.1 d.1,
    hC.sub_comm d'.1 d.2, hC.sub_comm d'.2 d.1, hC.sub_comm d'.2 d.2]
  exact congrArg (fun x : ℝ => (Real.exp x : ℂ) * _) (by ring)

end Sea

namespace IsTorusMeter

variable (hm : IsTorusMeter e n C L N v φ)
include hm

/-- Without the multiplier, the coupling and the feedback are one coupling and a pair kick. -/
theorem phased_coupled (a : ι → ℝ) (D : (Fin M → Electron) → ℂ) :
    phased (fun x => ∑ i, a i * φ i x) (coupled v a (kicked J D)) =
      coupled (fun i x => v i x + I * φ i x) a (kicked (fedBack J L) D) := funext fun z => by
  --> ⊢ phased (fun x => ∑ i, a i * φ i x) (coupled v a (kicked J D)) z = coupled (fun i x => v i x + I * ↑(φ i x)) a (kicked (fedBack J L) D) z
  have hL : (jastrowPhase (fedBack J L) z : ℂ) =
      jastrowPhase J z + ((∑ i, (∑ j, (φ i (z j).1 : ℂ)) * ∑ j, v i (z j).1).re : ℂ) := by
    rw [hm.link.sum_sum_mul_sum, ← Complex.ofReal_add, Complex.ofReal_inj, Finset.sum_comm]
    --> ⊢ jastrowPhase (fedBack J L) z = jastrowPhase J z + (∑ y, ∑ x, L ((z x).1 - (z y).1)).re
    simp only [jastrowPhase, fedBack, Finset.sum_add_distrib, ← Finset.mul_sum, Complex.re_sum]
    --> ⊢ (∑ x, ∑ x_1, J (z x).2 (z x_1).2 ((z x_1).1 - (z x).1) + 2 * ∑ i, ∑ i_1, (L ((z i_1).1 - (z i).1)).re) / 2 = (∑ x, ∑ x_1, J (z x).2 (z x_1).2 ((z x_1).1 - (z x).1)) / 2 + ∑ x, ∑ i, (L ((z i).1 - (z x).1)).re
    ring
  simp only [phased, coupled, kicked, recordAmplitude, cis, ← mul_assoc, ← Complex.exp_add]
  --> ⊢ exp (↑(∑ x, ∑ i, a i * φ i (z x).1) * I + (∑ x, (∑ j, v x (z j).1) * (↑(a x) - (∑ j, v x (z j).1 + (starRingEnd ℂ) (∑ j, v x (z j).1)) / 2) + ↑(jastrowPhase J z) * I)) * D z = exp (∑ x, (∑ x_1, (v x (z x_1).1 + I * ↑(φ x (z x_1).1))) * (↑(a x) - (∑ x_1, (v x (z x_1).1 + I * ↑(φ x (z x_1).1)) + (starRingEnd ℂ) (∑ x_1, (v x (z x_1).1 + I * ↑(φ x (z x_1).1)))) / 2) + ↑(jastrowPhase (fedBack J L) z) * I) * D z
  rw [hL, Finset.sum_comm, Complex.re_sum, add_mul, add_comm (↑(jastrowPhase J z) * I), ← add_assoc,
    ← add_assoc, Complex.ofReal_sum, Complex.ofReal_sum, Finset.sum_mul, Finset.sum_mul,
    ← Finset.sum_add_distrib, ← Finset.sum_add_distrib]
  --> ⊢ exp (∑ x, (↑(∑ x_1, a x * φ x (z x_1).1) * I + …) + ↑(jastrowPhase J z) * I) * D z = exp (∑ x, (… + ↑((∑ j, ↑(φ x (z j).1)) * ∑ j, v x (z j).1).re * I) + ↑(jastrowPhase J z) * I) * D z
  refine congrArg (fun x => exp (x + _) * _) (Fintype.sum_congr _ _ fun i => ?_)
  --> i : ι
  --> ⊢ ↑(∑ x, a i * φ i (z x).1) * I + (∑ j, v i (z j).1) * (↑(a i) - (∑ j, v i (z j).1 + (starRingEnd ℂ) (∑ j, v i (z j).1)) / 2) = (∑ x, (v i (z x).1 + I * ↑(φ i (z x).1))) * (↑(a i) - (∑ x, (v i (z x).1 + I * ↑(φ i (z x).1)) + (starRingEnd ℂ) (∑ x, (v i (z x).1 + I * ↑(φ i (z x).1)))) / 2) + ↑((∑ j, ↑(φ i (z j).1)) * ∑ j, v i (z j).1).re * I
  simp only [Finset.sum_add_distrib, ← Finset.mul_sum, ← Complex.ofReal_sum, Complex.re_eq_add_conj,
    map_add, map_mul, Complex.conj_I, Complex.conj_ofReal, Complex.ofReal_mul]
  --> ⊢ ↑(a i) * ↑(∑ i_1, φ i (z i_1).1) * I + … = (∑ j, v i (z j).1 + I * ↑(∑ i_1, φ i (z i_1).1)) * (↑(a i) - (∑ j, v i (z j).1 + I * ↑(∑ i_1, φ i (z i_1).1) + ((starRingEnd ℂ) (∑ j, v i (z j).1) + -I * ↑(∑ i_1, φ i (z i_1).1))) / 2) + (↑(∑ i_1, φ i (z i_1).1) * ∑ j, v i (z j).1 + ↑(∑ i_1, φ i (z i_1).1) * (starRingEnd ℂ) (∑ j, v i (z j).1)) / 2 * I
  ring

/-- If nothing moved, the two couplings to the meter would combine into one with this covariance. -/
theorem correlates_total :
    Correlates e n (fun i x => v i x + I * φ i x)
      (fun i x => conj (v i x + I * φ i x)) fun r => ↑(C r + N r + 2 * (L r).im) := by
  have h (i) := (hm.kick.left i).add ((IsTorusSmooth.const I).mul (hm.link.left i))
  --> h : ∀ (i : ι), IsTorusSmooth e n fun x => v i x + I * ↑(φ i x)
  refine ⟨h, fun i => (h i).conjugate, fun x y => ?_⟩
  --> x y : Space
  --> ⊢ ∑ i, (v i x + I * ↑(φ i x)) * (starRingEnd ℂ) (v i y + I * ↑(φ i y)) = ↑(C (x - y) + N (x - y) + 2 * (L (x - y)).im)
  have hL : ((2 * (L (x - y)).im : ℝ) : ℂ) = I * (conj (L (x - y)) - L (y - x)) := by
    rw [← neg_sub x y, hm.even]
    --> ⊢ ↑(2 * (L (x - y)).im) = I * ((starRingEnd ℂ) (L (x - y)) - L (x - y))
    simp [Complex.ext_iff, two_mul]
  rw [Complex.ofReal_add, hL, Complex.ofReal_add, ← hm.kick.sum_eq, ← hm.feedback.sum_eq]
  --> ⊢ … = ∑ i, v i x * (starRingEnd ℂ) (v i y) + ∑ i, ↑(φ i x) * ↑(φ i y) + I * ((starRingEnd ℂ) (L (x - y)) - L (y - x))
  simp only [← hm.link.sum_eq, map_sum, ← Finset.sum_sub_distrib, Finset.mul_sum,
    ← Finset.sum_add_distrib, map_add, map_mul, Complex.conj_I, Complex.conj_ofReal]
  --> ⊢ ∑ x_1, (v x_1 x + I * ↑(φ x_1 x)) * ((starRingEnd ℂ) (v x_1 y) + -I * ↑(φ x_1 y)) = ∑ x_1, (v x_1 x * (starRingEnd ℂ) (v x_1 y) + ↑(φ x_1 x) * ↑(φ x_1 y) + I * (↑(φ x_1 x) * (starRingEnd ℂ) (v x_1 y) - ↑(φ x_1 y) * v x_1 x))
  exact Fintype.sum_congr _ _ fun i => by linear_combination -φ i x * φ i y * Complex.I_sq

/-- The mean squared force of the combined coupling is twice the kinetic energy of the noise. -/
theorem sum_norm_slant_total (x : Space) :
    ∑ k, ∑ i, ‖slant k (fun x => v i x + I * φ i x) x‖ ^ 2 = 2 * noiseKinetic C L N := by
  rw [noiseKinetic, mul_div_cancel₀ _ two_ne_zero, ← Finset.sum_neg_distrib]
  --> ⊢ … = ∑ x, -((slant x (slant x fun x => ↑(C x)) 0).re + (slant x (slant x fun x => ↑(N x)) 0).re + 2 * (slant x (slant x L) 0).im)
  refine Fintype.sum_congr _ _ fun k => ?_
  --> k : Fin 3
  --> ⊢ … = -((slant k (slant k fun x => ↑(C x)) 0).re + (slant k (slant k fun x => ↑(N x)) 0).re + 2 * (slant k (slant k L) 0).im)
  simp only [neg_add, ← mul_neg, ← Complex.neg_re, ← Complex.neg_im,
    ← hm.kick.sum_slant_mul_slant k x, ← hm.link.sum_slant_mul_slant k x,
    ← hm.feedback.sum_slant_mul_slant k x, Complex.re_sum, Complex.im_sum, Finset.mul_sum,
    ← Finset.sum_add_distrib]
  --> ⊢ … = ∑ x_1, ((slant k (v x_1) x * slant k (fun x => (starRingEnd ℂ) (v x_1 x)) x).re + (slant k (fun x2 => ↑(φ x_1 x2)) x * slant k (fun x2 => ↑(φ x_1 x2)) x).re + 2 * (slant k (fun x2 => ↑(φ x_1 x2)) x * slant k (v x_1) x).im)
  refine Fintype.sum_congr _ _ fun i => ?_
  --> i : ι
  --> ⊢ … = (slant k (v i) x * slant k (fun x => (starRingEnd ℂ) (v i x)) x).re + (slant k (fun x2 => ↑(φ i x2)) x * slant k (fun x2 => ↑(φ i x2)) x).re + 2 * (slant k (fun x2 => ↑(φ i x2)) x * slant k (v i) x).im
  have hv := (hm.kick.left i).hasSlant k
  --> hv : HasSlant k (v i) (slant k (v i))
  rw [HasSlant.slant_eq (f' := fun x => slant k (v i) x + I * slant k (φ i ·) x)
      (fun x t => (hv x t).fun_add (((hm.link.left i).hasSlant k x t).const_mul I))
      (hm.correlates_total.left i).1,
    hv.conjugate.slant_eq (hm.kick.right i).1, slant_ofReal (hm.link.left i).1]
  --> ⊢ ‖(fun x => slant k (v i) x + I * (fun x => ↑(axisDeriv (φ i) k x)) x) x‖ ^ 2 = (slant k (v i) x * (fun x => (starRingEnd ℂ) (slant k (v i) x)) x).re + ((fun x => ↑(axisDeriv (φ i) k x)) x * (fun x => ↑(axisDeriv (φ i) k x)) x).re + 2 * ((fun x => ↑(axisDeriv (φ i) k x)) x * slant k (v i) x).im
  simp [Complex.sq_norm, Complex.normSq_apply]
  --> ⊢ (slant k (v i) x).re * (slant k (v i) x).re + ((slant k (v i) x).im + axisDeriv (φ i) k x) * ((slant k (v i) x).im + axisDeriv (φ i) k x) = (slant k (v i) x).re * (slant k (v i) x).re + (slant k (v i) x).im * (slant k (v i) x).im + axisDeriv (φ i) k x * axisDeriv (φ i) k x + 2 * (axisDeriv (φ i) k x * (slant k (v i) x).im)
  ring

variable (hJ : IsTorusJastrow e n J) (hK : IsFilling e n K) (q : Fin (M + 2) ≃ Σ s, K s)
  {W : Bool → Weight Space} {w : Bool → Space → ℂ} (hW : ∀ σ, IsMultiplier (W σ) (w σ))
include hJ

theorem isTorusJastrow_fedBack : IsTorusJastrow e n (fedBack J L) :=
  ⟨isPairFunction_fedBack hJ.1 hm.link.isTorusSmooth.1 hm.even,
    fun σ τ m r => by simp only [fedBack, hJ.periodic σ τ m, hm.link.isTorusSmooth.2 m]⟩

include hK hW

/-- **The kinetic energy of the metered sea.** -/
theorem integral_torusKinetic :
    let T (a : ι → ℝ) := torusKinetic e n
      (phased (fun x => ∑ i, a i * φ i x) (convolve W (coupled v a (kicked J (seaState e n q)))))
    Integrable T (recordLaw ι) ∧
    ∫ a, T a ∂recordLaw ι =
      torusKinetic e n (kicked (fedBack J L) (seaState e n q)) + noiseKinetic C L N +
        cellVolume e * torusFeedback e n K J C L w := by
  obtain ⟨hΦ, hnorm⟩ := isTorusFermionic_kicked (hm.isTorusJastrow_fedBack hJ) hK q
  --> hΦ : IsTorusFermionic e n (K true).card (kicked (fedBack J L) (seaState e n q))
  --> hnorm : ∫ (z : Fin (M + 2) → Electron), ‖kicked (fedBack J L) (seaState e n q) z‖ ^ 2 ∂configMeasure (region e n) = 1
  have hL := hm.link.axisDeriv_left
  --> hL : ∀ (k : Fin 3), Correlates e n (fun i x => ↑(axisDeriv (φ i) k x)) v (slant k L)
  have hvar (k y) : ∑ i, axisDeriv (φ i) k y ^ 2 = (-slant k (slant k (N ·)) 0).re := by
    simp only [← hm.feedback.sum_slant_mul_slant k y, slant_ofReal (hm.link.left _).1,
      Complex.re_sum, Complex.re_ofReal_mul, Complex.ofReal_re, sq]
  -- Add the energy if nothing moved, and the change that the move makes to the feedback.
  have mean := (hm.correlates_total.hasMean_torusKinetic hΦ hnorm hm.sum_norm_slant_total).add <|
    .sum fun σ => .sum fun k => ((hasMean_firstMatrix hJ hK q hm.kick (hL k) σ 2).feedbackForm
      (hasMean_firstMatrix hJ hK q hm.kick (hL k) σ 1)
      (hasMean_firstMatrix hJ hK q hm.kick ((hL k).axisDeriv_left k) σ 1)
      (hW σ).schwartz k).integral (volume.restrict (region e n)) fun _ y => y
  have hΘ := isTorusSmooth_feedback hm.link.left
  --> hΘ : ∀ (a : ι → ℝ), (IsTorusSmooth e n fun x => ↑(∑ i, a i * φ i x)) ∧ ∀ (k : Fin 3), axisDeriv (fun x => ∑ i, a i * φ i x) k = fun x => ∑ i, a i * axisDeriv (φ i) k x
  have hG (k) := isTorusSmooth_feedback (hL k).left
  --> hG : ∀ (k : Fin 3) (a : ι → ℝ), (IsTorusSmooth e n fun x => ↑(∑ i, a i * axisDeriv (φ i) k x)) ∧ ∀ (k_1 : Fin 3), axisDeriv (fun x => ∑ i, a i * axisDeriv (φ i) k x) k_1 = fun x => ∑ i, a i * axisDeriv (axisDeriv (φ i) k) k_1 x
  have hvol : (n ^ 3 * cellVolume e : ℝ) * (M + 2 : ℂ)⁻¹ = cellVolume e := by
    obtain ⟨_, hD⟩ := hK.isPeriodicState q
    --> hD : IsPeriodicState e n (K true).card (seaState e n q) w✝
    rw [← Nat.cast_pow, ← hD.card, ← div_eq_mul_inv]
    --> ⊢ ↑(↑(M + 2) * cellVolume e) / (↑M + 2) = ↑(cellVolume e)
    push_cast
    --> ⊢ (↑M + 2) * ↑(cellVolume e) / (↑M + 2) = ↑(cellVolume e)
    exact mul_div_cancel_left₀ _ (by norm_cast)
  simp only [wickPower_eq, hvar, feedbackForm_const_mul, setIntegral_const,
    volume_real_region n hK.1, Complex.real_smul, ← mul_assoc _ (M + 2 : ℂ)⁻¹, hvol,
    ← Finset.mul_sum] at mean
  have hχ := (isTorusFermionic_kicked hJ hK q).1.coupled hm.kick.left
  --> hχ : ∀ (a : ι → ℝ), IsTorusFermionic e n (K true).card (coupled v a (kicked J (seaState e n q)))
  simp only [(hχ _).torusKinetic_phased_convolve (hΘ _).1 hW
      fun k => (-slant k (slant k (N ·)) 0).re,
    hm.phased_coupled, feedbackEnergy, (hΘ _).2, slant_ofReal (hG _ _).1.1, (hG _ _).2]
  refine ⟨(mean.integrable ()).re, (mean.integral_re ()).trans ?_⟩
  --> ⊢ (↑(… + noiseKinetic C L N) + ↑(cellVolume e) * ∑ i, ∑ i_1, feedbackForm (w i) i_1 (torusFieldMoment e n K J C i 2 fun t => slant i_1 L (-t)) (torusFieldMoment e n K J C i 1 fun t => slant i_1 L (-t)) (torusFieldMoment e n K J C i 1 fun t => slant i_1 (slant i_1 L) (-t))).re = torusKinetic e n (kicked (fedBack J L) (seaState e n q)) + noiseKinetic C L N + …
  simp only [Complex.add_re, Complex.ofReal_re, Complex.re_ofReal_mul, Complex.re_sum,
    torusFeedback]

/-- **The metered sea is a periodic mixture.** -/
theorem hasPeriodicState {t : ℝ}
    (ht : torusKinetic e n (kicked (fedBack J L) (seaState e n q)) ≤ t) :
    HasPeriodicState e n (K true).card
      (t + noiseKinetic C L N + cellVolume e * torusFeedback e n K J C L w)
      (smearedHole e W (torusMetered e n K J C)) := by
  have ⟨he, hn, _⟩ := hK
  --> he : 0 < cellVolume e;  hn : 0 < n;  card✝ : ∑ s, (K s).card = n ^ 3
  have hU (σ) := (hW σ).unitary
  --> hU : ∀ (σ : Bool), (W σ).IsUnitary
  obtain ⟨_, hD⟩ := hK.isPeriodicState q
  --> hD : IsPeriodicState e n (K true).card (seaState e n q) w✝
  obtain ⟨hΦ, hnorm⟩ := isTorusFermionic_kicked hJ hK q
  --> hΦ : IsTorusFermionic e n (K true).card (kicked J (seaState e n q))
  --> hnorm : ∫ (z : Fin (M + 2) → Electron), ‖kicked J (seaState e n q) z‖ ^ 2 ∂configMeasure (region e n) = 1
  obtain ⟨hi, hT⟩ := hm.integral_torusKinetic hJ hK q hW
  -- For each record: couple, move, and feed back. The last is a phase, which changes no density.
  --> hi : Integrable (fun a => torusKinetic e n (phased (fun x => ∑ i, a i * φ i x) (convolve W (coupled v a (kicked J (seaState e n q)))))) (recordLaw ι)
  --> hT : ∫ (a : ι → ℝ), (fun a => torusKinetic e n (phased (fun x => ∑ i, a i * φ i x) (convolve W (coupled v a (kicked J (seaState e n q)))))) a ∂recordLaw ι = torusKinetic e n (kicked (fedBack J L) (seaState e n q)) + noiseKinetic C L N + cellVolume e * torusFeedback e n K J C L w
  have hχ := hΦ.coupled hm.kick.left
  --> hχ : ∀ (a : ι → ℝ), IsTorusFermionic e n (K true).card (coupled v a (kicked J (seaState e n q)))
  have hΨ (a) := ((hχ a).convolve W).phased (isTorusSmooth_feedback hm.link.left a).1
  --> hΨ : ∀ (a : ι → ℝ), IsTorusFermionic e n (K true).card (phased (fun x => ∑ i, a i * φ i x) (convolve W (coupled v a (kicked J (seaState e n q)))))
  have hphase (Θ) (χ : (Fin (M + 2) → Electron) → ℂ) (z) : ‖phased Θ χ z‖ = ‖χ z‖ := by
    rw [phased, norm_mul, norm_cis, one_mul]
  have hρ := hm.kick.hasMean_density hΦ
  --> hρ : HasMean (recordLaw ι) (fun a z => ↑(‖coupled v a (kicked J (seaState e n q)) z‖ ^ 2)) fun z => ↑(‖kicked J (seaState e n q) z‖ ^ 2)
  refine ⟨M, _, _, recordLaw ι, _,
    ⟨inferInstance, hD.card, fun a => (hΨ a).1, fun a => (hΨ a).4,
      fun z => ?_, ?_, hi, ?_, fun x y => ?_⟩,
    hT.trans_le (by linear_combination ht)⟩
  --> z : Fin (M + 2) → Electron
  --> ⊢ Measurable fun x => phased (fun x_1 => ∑ i, x i * φ i x_1) (convolve W (coupled v x (kicked J (seaState e n q)))) z
  · have := hΦ.continuous.measurable
    --> this : Measurable (kicked J (seaState e n q))
    have hv (i) := (hm.kick.left i).continuous.measurable
    --> hv : ∀ (i : ι), Measurable (v i)
    exact .mul (by fun_prop) (measurable_avg _ (by unfold coupled recordAmplitude; /-> ⊢ Measurable fun p => exp (∑ i, (fun i => ∑ j, v i ((fun i => ((z i).1 - p.2 i, (z i).2)) j).1) i * (↑(p.1 i) - ((fun i => ∑ j, v i ((fun i => ((z i).1 - p.2 i, (z i).2)) j).1) i + (starRingEnd ℂ) ((fun i => ∑ j, v i ((fun i => ((z i).1 - p.2 i, (z i).2)) j).1) i)) / 2)) * kicked J (seaState e n q) fun i => ((z i).1 - p.2 i, (z i).2) -/ fun_prop))
  --> ⊢ ∃ G, Integrable G (recordLaw ι) ∧ ∀ (a : ι → ℝ) (z : Fin (M + 2) → Electron), ‖phased (fun x => ∑ i, a i * φ i x) (convolve W (coupled v a (kicked J (seaState e n q)))) z‖ ^ 2 ≤ G a
  · obtain ⟨G, hG, hle⟩ := hρ.dominated
    --> G : (ι → ℝ) → ℝ;  hG : Integrable G (recordLaw ι)
    --> hle : ∀ (a : ι → ℝ) (x : Fin (M + 1 + 1) → Electron), ‖↑(‖coupled v a (kicked J (seaState e n q)) x‖ ^ 2)‖ ≤ G a
    obtain ⟨D, hD⟩ := Finite.exists_le fun σ : Fin (M + 2) → Bool => (Weight.pi (W <| σ ·)).mass
    --> D : ℝ;  hD : ∀ (i : Fin (M + 2) → Bool), (Weight.pi fun x => W (i x)).mass ≤ D
    refine ⟨_, hG.const_mul (D ^ 2), fun a z => ?_⟩
    --> a : ι → ℝ;  z : Fin (M + 2) → Electron  ⊢ … ≤ D ^ 2 * G a
    rw [hphase, ← Real.sq_sqrt ((norm_nonneg _).trans (hle a z)), ← mul_pow]
    --> ⊢ ‖convolve W (coupled v a (kicked J (seaState e n q))) z‖ ^ 2 ≤ (D * √(G a)) ^ 2
    exact pow_le_pow_left₀ (norm_nonneg _)
      ((Weight.norm_avg_le _
        fun _ => Real.le_sqrt_of_sq_le ((Complex.re_le_norm _).trans (hle a _))).trans
        (mul_le_mul_of_nonneg_right (hD _) (Real.sqrt_nonneg _))) 2
  -- The move preserves the norm, and smears the pair density.
  --> ⊢ ∫ (a : ι → ℝ), ∫ (z : Fin (M + 2) → Electron), ‖phased (fun x => ∑ i, a i * φ i x) (convolve W (coupled v a (kicked J (seaState e n q)))) z‖ ^ 2 ∂configMeasure (region e n) ∂recordLaw ι = 1
  · have hconv (a) := (hχ a).isTorusFunction.torusInner_convolve he hn hU (hχ a).isTorusFunction
    --> hconv : ∀ (a : ι → ℝ), torusInner e n (convolve W (coupled v a (kicked J (seaState e n q)))) (convolve W (coupled v a (kicked J (seaState e n q)))) = torusInner e n (coupled v a (kicked J (seaState e n q))) (coupled v a (kicked J (seaState e n q)))
    simp only [torusInner_self, Complex.ofReal_inj] at hconv
    --> hconv : ∀ (a : ι → ℝ), ∫ (z : Fin (M + 1 + 1) → Electron), ‖convolve W … z‖ ^ 2 ∂configMeasure (region e n) = ∫ (z : Fin (M + 1 + 1) → Electron), ‖coupled v a (kicked J (seaState e n q)) z‖ ^ 2 ∂configMeasure (region e n)
    simpa only [hphase, hconv, integral_complex_ofReal, Complex.ofReal_re, hnorm] using
      (hρ.integral (configMeasure (region e n)) fun _ z => z).integral_re ()
  --> x y : Space
  --> ⊢ ∫ (a : ι → ℝ), torusPairDensity e n (phased (fun x => ∑ i, a i * φ i x) (convolve W (coupled v a (kicked J (seaState e n q))))) x y ∂recordLaw ι = 1 / cellVolume e * (1 / cellVolume e + smearedHole e W (torusMetered e n K J C) (x - y))
  · obtain ⟨B, hB⟩ := (hm.kick.isTorusSmooth.isBdd he hn).bounded
    --> B : ℝ;  hB : ∀ (x : Space), ‖↑(C x)‖ ≤ B
    have mean := HasMean.sum fun σ => .sum fun τ =>
      ((hasMean_secondMatrix hJ hK q hm.kick σ τ).avg (W τ).pair fun (p q : Dipole) =>
        ((x - p.1, x - p.2), y - q.1, y - q.2)).avg (W σ).pair fun (_ : Unit) p => p
    refine (integral_congr_ae (.of_forall fun a =>
      .trans (by simp only [torusPairDensity, hphase])
        ((hχ a).isTorusFunction.torusPairDensity_convolve hU he hn x y))).trans
      ((mean.integral_re ()).trans (((areUniform_damped (C := C) (hJ.areUniform hK)
        (Complex.continuous_re.comp hm.kick.isTorusSmooth.continuous)
        fun r => (Complex.abs_re_le_norm _).trans (hB r)).re_sum_avg hU he ?_ x y).trans ?_))
    --> ⊢ ∑ σ, ↑(Real.exp (-noise C (0, 0) (0, 0) / 2)) * torusGamma₁ e n K J σ (0, 0) = ↑(cellVolume e)⁻¹
    · simp only [noise_self_left, neg_zero, zero_div, Real.exp_zero, Complex.ofReal_one, one_mul,
        hK.sum_torusGamma₁]
    --> ⊢ 1 / cellVolume e * (1 / cellVolume e + smearedHole e W (fun σ τ d d' => damped C d d' (torusGamma₂ e n K J σ τ d d') 0 - ↑(Real.exp (-noise C d d / 2)) * torusGamma₁ e n K J σ d * (↑(Real.exp (-noise C d' d' / 2)) * torusGamma₁ e n K J τ d')) (x - y)) = …
    · refine congrArg (fun Γ => _ * (_ + smearedHole e W Γ _)) ?_
      --> ⊢ … = torusMetered e n K J C
      ext σ τ d d'
      --> σ τ : Bool;  d d' : Dipole  ⊢ … = torusMetered e n K J C σ τ d d'
      simp only [torusMetered, damped]
      --> ⊢ ↑(Real.exp (-noise C d d / 2)) * ↑(Real.exp (-noise C d' d' / 2)) * (↑(Real.exp (-noise C d d')) * torusGamma₂ e n K J σ τ d d' - 0) - … = ↑(Real.exp (-noise C d d / 2)) * ↑(Real.exp (-noise C d' d' / 2)) * (↑(Real.exp (-noise C d d')) * torusGamma₂ e n K J σ τ d d' - torusGamma₁ e n K J σ d * torusGamma₁ e n K J τ d')
      ring

end IsTorusMeter

end Jellium.Meter

end Jellium.Upper.Meter.Torus

section Jellium.Upper.Meter.Poisson

/-!
# A meter with finitely many modes

The uncertainty principle is a condition on Fourier transforms, so we put a meter on the torus by
sampling them at finitely many of its momenta. By Poisson's summation formula the result is close
to the sum of the translates of the original function, and so to that function itself.

Those two steps are `IsMeter.exists_isTorusMeter` and `eventually_torusTendsto`.
-/

open MeasureTheory Filter Topology Jellium.Kick Jellium.Math
open scoped Shortcuts ComplexConjugate Real RealInnerProductSpace

namespace Jellium.Meter

variable (e : Fin 3 → Space) (n : ℕ) {f : Space → ℂ} {S : Finset (Fin 3 → ℤ)}

/-- Smooth functions on larger and larger tori that are uniformly bounded and tend to `f`. -/
structure TorusTendsto (F : ℕ → Space → ℂ) (f : Space → ℂ) : Prop extends CellTendsto e F f where
  bounded : ∃ B, ∀ᶠ n in atTop, IsTorusSmooth e n (F n) ∧ ∀ x, ‖F n x‖ ≤ B

/-- The terms with momenta in `S` of the Fourier series of the sum of the translates of `f`. -/
noncomputable def fourierSum (S : Finset (Fin 3 → ℤ)) (f : Space → ℂ) (r : Space) : ℂ :=
  ∑ j ∈ S, ((n ^ 3 * cellVolume e)⁻¹ : ℝ) * hat f (torusMomentum e n j) * torusWave e n j r

variable {e n}

/-- Partial Fourier sums commute with derivatives. -/
theorem slant_fourierSum (hf : IsSchwartz f) (k : Fin 3) :
    slant k (fourierSum e n S f) = fourierSum e n S (slant k f) := funext fun r => by
  --> ⊢ slant k (fourierSum e n S f) r = fourierSum e n S (slant k f) r
  unfold fourierSum
  --> ⊢ slant k (fun r => ∑ j ∈ S, ↑(↑n ^ 3 * cellVolume e)⁻¹ * hat f ((torusMomentum e n) j) * torusWave e n j r) r = ∑ j ∈ S, ↑(↑n ^ 3 * cellVolume e)⁻¹ * hat (slant k f) ((torusMomentum e n) j) * torusWave e n j r
  rw [slant, (HasFDerivAt.fun_sum fun j _ => (hasFDerivAt_torusWave j r).const_mul _).fderiv]
  --> ⊢ (∑ i ∈ S, (↑(↑n ^ 3 * cellVolume e)⁻¹ * hat f ((torusMomentum e n) i)) • torusWave e n i r • Complex.I • Complex.ofRealCLM ∘SL (innerSL ℝ) ((torusMomentum e n) i)) (EuclideanSpace.single k 1) = …
  simp only [sum_apply, smul_apply, smul_eq_mul, hat_slant hf, ContinuousLinearMap.comp_apply,
    Complex.ofRealCLM_apply, innerSL_apply_apply]
  --> ⊢ ∑ x ∈ S, ↑(↑n ^ 3 * cellVolume e)⁻¹ * hat f ((torusMomentum e n) x) * (torusWave e n x r * (Complex.I * ↑⟪(torusMomentum e n) x, EuclideanSpace.single k 1⟫)) = ∑ x ∈ S, ↑(↑n ^ 3 * cellVolume e)⁻¹ * (Complex.I * ↑⟪(torusMomentum e n) x, EuclideanSpace.single k 1⟫ * hat f ((torusMomentum e n) x)) * torusWave e n x r
  exact Finset.sum_congr rfl fun _ _ => by ring

/-- A Schwartz function is summable over points that recede as fast as those of a lattice. -/
theorem exists_summable_bound (hf : IsSchwartz f) (c : ℝ) :
    ∃ u : (Fin 3 → ℤ) → ℝ, Summable u ∧
      ∀ m, 0 ≤ u m ∧ ∀ y, (∀ k, |(m k : ℝ)| ≤ c * (1 + ‖y‖)) → (1 + ‖y‖) ^ 4 * ‖f y‖ ≤ u m := by
  obtain ⟨g, rfl⟩ := hf
  --> g : SchwartzMap Space ℂ
  --> ⊢ ∃ u, Summable u ∧ ∀ (m : Fin 3 → ℤ), 0 ≤ u m ∧ ∀ (y : Space), … → (1 + ‖y‖) ^ 4 * ‖g y‖ ≤ u m
  have hA := g.one_add_le_sup_seminorm_apply (𝕜 := ℝ) (m := (10, 0)) le_rfl le_rfl
  --> hA : ∀ (x : Space), (1 + ‖x‖) ^ (10, 0).1 * ‖iteratedFDeriv ℝ (10, 0).2 (⇑g) x‖ ≤ 2 ^ (10, 0).1 * ((Finset.Iic (10, 0)).sup fun m => SchwartzMap.seminorm ℝ m.1 m.2) g
  generalize (2 : ℝ) ^ (10, 0).1 * _ = A at hA
  --> A : ℝ;  hA : ∀ (x : Space), (1 + ‖x‖) ^ (10, 0).1 * ‖iteratedFDeriv ℝ (10, 0).2 (⇑g) x‖ ≤ A
  simp only [norm_iteratedFDeriv_zero] at hA
  --> hA : ∀ (x : Space), (1 + ‖x‖) ^ 10 * ‖g x‖ ≤ A
  have hA₀ : 0 ≤ A := le_trans (by positivity) (hA 0)
  have h₁ : Summable fun m : ℤ => ‖(1 + (m : ℝ) ^ 2)⁻¹‖ :=
    (Real.summable_one_div_int_pow.2 one_lt_two).of_norm_bounded_eventually <|
      (eventually_cofinite_ne 0).mono fun m hm => by
        --> m : ℤ;  hm : m ≠ 0  ⊢ ‖‖(1 + ↑m ^ 2)⁻¹‖‖ ≤ 1 / ↑m ^ 2
        rw [norm_norm, Real.norm_of_nonneg (by positivity), one_div]
        --> ⊢ (1 + ↑m ^ 2)⁻¹ ≤ (↑m ^ 2)⁻¹
        exact inv_anti₀ (by positivity) (le_add_of_nonneg_left zero_le_one)
  have h₃ := ((h₁.mul_norm h₁).mul_norm h₁).of_norm.comp_injective
    (i := fun m : Fin 3 → ℤ => ((m 0, m 1), m 2)) fun _ _ h => by
      --> x✝¹ x✝ : Fin 3 → ℤ;  h : (fun m => ((m 0, m 1), m 2)) x✝¹ = (fun m => ((m 0, m 1), m 2)) x✝
      --> ⊢ x✝¹ = x✝
      simpa [funext_iff, Fin.forall_fin_succ, and_assoc] using h
  --> h₃ : Summable ((fun x => (1 + ↑x.1.1 ^ 2)⁻¹ * (1 + ↑x.1.2 ^ 2)⁻¹ * (1 + ↑x.2 ^ 2)⁻¹) ∘ fun m => ((m 0, m 1), m 2))
  refine ⟨fun m => (1 + c ^ 2) ^ 3 * A * (∏ k, (1 + (m k : ℝ) ^ 2))⁻¹,
    (h₃.congr fun m => by rw [Fin.prod_univ_three, mul_inv, mul_inv]; rfl).mul_left _,
    fun m => ⟨by positivity, fun y hy => (le_mul_inv_iff₀ (by positivity)).2 ?_⟩⟩
  --> m : Fin 3 → ℤ;  y : Space;  hy : ∀ (k : Fin 3), |↑(m k)| ≤ c * (1 + ‖y‖)
  --> ⊢ (1 + ‖y‖) ^ 4 * ‖g y‖ * ∏ k, (1 + ↑(m k) ^ 2) ≤ (1 + c ^ 2) ^ 3 * A
  have h := Finset.univ.prod_le_prod₀ (fun k _ => by positivity) fun k _ =>
    add_le_add (one_le_pow₀ (n := 2) (le_add_of_nonneg_right (norm_nonneg y)))
      (pow_le_pow_left₀ (abs_nonneg _) (hy k) 2)
  --> h : ∏ i, (1 + |↑(m i)| ^ 2) ≤ ∏ i, ((1 + ‖y‖) ^ 2 + (c * (1 + ‖y‖)) ^ 2)
  simp only [sq_abs, Fin.prod_const] at h
  --> h : ∏ x, (1 + ↑(m x) ^ 2) ≤ ((1 + ‖y‖) ^ 2 + (c * (1 + ‖y‖)) ^ 2) ^ 3
  grw [h, ← hA y]
  --> ⊢ (1 + ‖y‖) ^ 4 * ‖g y‖ * ((1 + ‖y‖) ^ 2 + (c * (1 + ‖y‖)) ^ 2) ^ 3 ≤ (1 + c ^ 2) ^ 3 * ((1 + ‖y‖) ^ 10 * ‖g y‖)
  generalize 1 + ‖y‖ = r
  --> r : ℝ  ⊢ r ^ 4 * ‖g y‖ * (r ^ 2 + (c * r) ^ 2) ^ 3 ≤ (1 + c ^ 2) ^ 3 * (r ^ 10 * ‖g y‖)
  exact le_of_eq (by ring)

theorem exists_abs_inner_dualEdge_le (e : Fin 3 → Space) :
    ∃ D ≥ 0, ∀ k x, |⟪dualEdge e k, x⟫| ≤ D * ‖x‖ :=
  ⟨‖dualEdge e‖, norm_nonneg _, fun k x => (abs_real_inner_le_norm _ _).trans
    (mul_le_mul_of_nonneg_right (norm_le_pi_norm _ k) (norm_nonneg x))⟩

variable (he : 0 < cellVolume e)
include he

/-- The sum of the translates of a Schwartz function converges to a continuous function. -/
theorem summable_translates (hf : IsSchwartz f) {L : ℝ} (hL : 0 < L) (x : Space) :
    Summable (fun m => f (x + latticeVector e L m)) ∧
    ContinuousAt (fun x => ∑' m, f (x + latticeVector e L m)) x := by
  obtain ⟨D, hD₀, hD⟩ := exists_abs_inner_dualEdge_le e
  --> D : ℝ;  hD₀ : D ≥ 0;  hD : ∀ (k : Fin 3) (x : Space), |⟪dualEdge e k, x⟫| ≤ D * ‖x‖
  obtain ⟨u, hu, hle⟩ := exists_summable_bound hf (L⁻¹ * D * (‖x‖ + 1))
  --> u : (Fin 3 → ℤ) → ℝ;  hu : Summable u
  --> hle : ∀ (m : Fin 3 → ℤ), 0 ≤ u m ∧ ∀ (y : Space), (∀ (k : Fin 3), |↑(m k)| ≤ L⁻¹ * D * (‖x‖ + 1) * (1 + ‖y‖)) → (1 + ‖y‖) ^ 4 * ‖f y‖ ≤ u m
  have h (m y) (hy : y ∈ Metric.closedBall x 1) : ‖f (y + latticeVector e L m)‖ ≤ u m := by
    refine (le_mul_of_one_le_left (norm_nonneg _) (one_le_pow₀ (by simp))).trans
      ((hle m).2 _ fun k => ?_)
    --> k : Fin 3  ⊢ |↑(m k)| ≤ L⁻¹ * D * (‖x‖ + 1) * (1 + ‖y + (latticeVector e L) m‖)
    have hk := hD k (latticeVector e L m)
    --> hk : |⟪dualEdge e k, (latticeVector e L) m⟫| ≤ D * ‖(latticeVector e L) m‖
    rw [inner_dualEdge_latticeVector he, abs_mul, abs_of_pos hL, ← le_inv_mul_iff₀ hL] at hk
    --> hk : |↑(m k)| ≤ L⁻¹ * (D * ‖(latticeVector e L) m‖)
    linear_combination hk + L⁻¹ * D * (norm_le_add_norm_add' y (latticeVector e L m) +
      norm_le_of_mem_closedBall hy + ‖y + latticeVector e L m‖ * norm_nonneg x)
  exact ⟨hu.of_norm_bounded fun m => h m x (by simp),
    (continuousOn_tsum
      (fun _ => (hf.continuous.comp' (continuous_add_const _)).continuousOn) hu h).continuousAt
      (Metric.closedBall_mem_nhds x one_pos)⟩

/-- In the central cell, the other translates are small. -/
theorem exists_norm_translates_sub_le (hf : IsSchwartz f) :
    ∃ A : ℝ, ∀ n > 0, ∀ x ∈ centredCell e n,
      ‖∑' m, f (x + latticeVector e n m) - f x‖ ≤ A / n ^ 4 := by
  obtain ⟨D, hD₀, hD⟩ := exists_abs_inner_dualEdge_le e
  --> D : ℝ;  hD₀ : D ≥ 0;  hD : ∀ (k : Fin 3) (x : Space), |⟪dualEdge e k, x⟫| ≤ D * ‖x‖
  obtain ⟨u, hu, hle⟩ := exists_summable_bound hf (2 * D)
  --> u : (Fin 3 → ℤ) → ℝ;  hu : Summable u
  --> hle : ∀ (m : Fin 3 → ℤ), 0 ≤ u m ∧ ∀ (y : Space), (∀ (k : Fin 3), |↑(m k)| ≤ 2 * D * (1 + ‖y‖)) → (1 + ‖y‖) ^ 4 * ‖f y‖ ≤ u m
  refine ⟨(2 * D) ^ 4 * ∑' m, u m, fun n hn x hx => ?_⟩
  --> n : ℕ;  hn : n > 0;  x : Space;  hx : x ∈ centredCell e n
  --> ⊢ ‖∑' (m : Fin 3 → ℤ), f (x + (latticeVector e ↑n) m) - f x‖ ≤ ((2 * D) ^ 4 * ∑' (m : Fin 3 → ℤ), u m) / ↑n ^ 4
  rw [(summable_translates he hf (Nat.cast_pos.2 hn) x).1.tsum_eq_add_tsum_ite 0, map_zero,
    add_zero, add_sub_cancel_left]
  --> ⊢ ‖∑' (n_1 : Fin 3 → ℤ), if n_1 = 0 then 0 else f (x + (latticeVector e ↑n) n_1)‖ ≤ …
  refine tsum_of_norm_bounded ((hu.hasSum.mul_left _).div_const _) fun m => ?_
  --> m : Fin 3 → ℤ  ⊢ ‖if m = 0 then 0 else f (x + (latticeVector e ↑n) m)‖ ≤ (2 * D) ^ 4 * u m / ↑n ^ 4
  obtain ⟨hu₀, hle⟩ := hle m
  --> hu₀ : 0 ≤ u m
  --> hle : ∀ (y : Space), (∀ (k : Fin 3), |↑(m k)| ≤ 2 * D * (1 + ‖y‖)) → (1 + ‖y‖) ^ 4 * ‖f y‖ ≤ u m
  split_ifs with hm
  --> hm : m = 0  ⊢ ‖0‖ ≤ (2 * D) ^ 4 * u m / ↑n ^ 4
  · rw [norm_zero]
    --> ⊢ 0 ≤ (2 * D) ^ 4 * u m / ↑n ^ 4
    positivity
  --> hm : ¬m = 0  ⊢ ‖f (x + (latticeVector e ↑n) m)‖ ≤ (2 * D) ^ 4 * u m / ↑n ^ 4
  have hone {k} (hk : m k ≠ 0) : n ≤ n * |(m k : ℝ)| :=
    le_mul_of_one_le_right n.cast_nonneg (mod_cast Int.one_le_abs hk)
  -- Each other translate is at least a multiple of `n` away, so the decay of `f` can spare a factor
  -- `n⁻⁴`.
  have hfar (k) : n * |(m k : ℝ)| ≤ 2 * D * (1 + ‖x + latticeVector e n m‖) := by
    rcases eq_or_ne (m k) 0 with hk | hk
    --> hk : m k = 0
    · rw [hk, Int.cast_zero, abs_zero, mul_zero]
      --> ⊢ 0 ≤ 2 * D * (1 + ‖x + (latticeVector e ↑n) m‖)
      positivity
    --> hk : m k ≠ 0
    have h := abs_add' ⟪dualEdge e k, latticeVector e n m⟫ ⟪dualEdge e k, x⟫
    --> h : |⟪dualEdge e k, (latticeVector e ↑n) m⟫| ≤ |⟪dualEdge e k, x⟫| + |⟪dualEdge e k, x⟫ + ⟪dualEdge e k, (latticeVector e ↑n) m⟫|
    rw [← inner_add_right, inner_dualEdge_latticeVector he, abs_mul, Nat.abs_cast] at h
    --> h : ↑n * |↑(m k)| ≤ |⟪dualEdge e k, x⟫| + |⟪dualEdge e k, x + (latticeVector e ↑n) m⟫|
    linear_combination 2 * (h + hD k (x + latticeVector e n m) + abs_le.2 (hx k) + hD₀) + hone hk
  obtain ⟨k, hk⟩ := Function.ne_iff.1 hm
  --> k : Fin 3;  hk : m k ≠ 0 k
  rw [le_div_iff₀ (by positivity)]
  --> ⊢ ‖f (x + (latticeVector e ↑n) m)‖ * ↑n ^ 4 ≤ (2 * D) ^ 4 * u m
  linear_combination ‖f (x + latticeVector e n m)‖ *
      pow_le_pow_left₀ n.cast_nonneg ((hone hk).trans (hfar k)) 4 +
    (2 * D) ^ 4 *
      hle _ fun k => (le_mul_of_one_le_left (abs_nonneg _) (Nat.one_le_cast.2 hn)).trans (hfar k)

/-- A summable Fourier series converges to its function. -/
theorem hasSum_torusWave (hn : 0 < n) (hf : Continuous f) (hp : IsLatticePeriodic e n f)
    {c : (Fin 3 → ℤ) → ℂ} (hs : Summable c)
    (hc : ∀ j, ∫ x in region e n, torusWave e n (-j) x * f x = c j) (x : Space) :
    HasSum (fun j => ((n ^ 3 * cellVolume e)⁻¹ : ℝ) * c j * torusWave e n j x) (f x) := …  -- left out, as it's much like another proof

/-- **Poisson's summation formula.** -/
theorem tendstoUniformly_fourierSum (hn : 0 < n) (hf : IsSchwartz f) :
    TendstoUniformly (fourierSum e n · f) (fun x => ∑' m, f (x + latticeVector e n m)) atTop := by
  have hs : Summable fun j => hat f (torusMomentum e n j) :=
    (summable_translates (cellVolume_dualEdge_pos he) hf.hat (L := 2 * π / n)
      (by positivity) 0).1.congr fun _ => by rw [zero_add, torusMomentum]
  rw [← funext fun x => (hasSum_torusWave he hn
    (continuous_iff_continuousAt.2 fun x => (summable_translates he hf (Nat.cast_pos.2 hn) x).2)
    (fun m x => ?_) hs (fun j => ?_) x).tsum_eq]
  --> ⊢ TendstoUniformly (fun x => fourierSum e n x f) (fun x => ∑' (b : Fin 3 → ℤ), ↑(↑n ^ 3 * cellVolume e)⁻¹ * hat f ((torusMomentum e n) b) * torusWave e n b x) atTop
  · exact tendstoUniformly_tsum (hs.mul_left _).norm fun j x =>
      (norm_mul_le_of_le le_rfl (norm_torusWave j x).le).trans_eq (mul_one _)
  --> x✝ : Space;  m : Fin 3 → ℤ;  x : Space
  --> ⊢ ∑' (m_1 : Fin 3 → ℤ), f (x + (latticeVector e ↑n) m + (latticeVector e ↑n) m_1) = …
  · simp only [add_assoc, ← map_add]
    --> ⊢ ∑' (m_1 : Fin 3 → ℤ), f (x + (latticeVector e ↑n) (m + m_1)) = …
    exact (Equiv.addLeft m).tsum_eq fun m => f (x + latticeVector e n m)
  --> x : Space;  j : Fin 3 → ℤ
  --> ⊢ ∫ (x : Space) in region e n, torusWave e n (-j) x * … = hat f ((torusMomentum e n) j)
  · have h (x) : fourierWave (torusMomentum e n j) x = torusWave e n (-j) x := by
      rw [fourierWave, torusWave, map_neg, inner_neg_left]
    rw [hat, integral_eq_setIntegral_region_tsum he hn (integrable_fourierWave_mul hf.integrable)]
    --> ⊢ … = ∫ (x : Space) in region e n, ∑' (m : Fin 3 → ℤ), fourierWave ((torusMomentum e n) j) (x + (latticeVector e ↑n) m) * f (x + (latticeVector e ↑n) m)
    simp only [h, periodic_torusWave _ he hn _, tsum_mul_left]

theorem isTorusSmooth_torusWave (hn : 0 < n) (j : Fin 3 → ℤ) :
    IsTorusSmooth e n (torusWave e n j) :=
  ⟨contDiff_torusWave j, periodic_torusWave j he hn⟩

/-- In the cell, an error of order `n⁻⁴` has the integrable majorant `(1 + ‖x‖)⁻⁴`. -/
theorem torusTendsto_of_le {F : ℕ → Space → ℂ} {A : ℝ} (hf : IsSchwartz f) (hA : 0 ≤ A)
    (hF : ∀ n > 0, IsTorusSmooth e n (F n))
    (h : ∀ n > 0, ∀ x ∈ centredCell e n, ‖F n x - f x‖ ≤ A / n ^ 4) : TorusTendsto e F f := by
  obtain ⟨B, hB⟩ := hf.bounded
  --> B : ℝ;  hB : ∀ (x : Space), ‖f x‖ ≤ B
  have hpos := eventually_gt_atTop 0
  --> hpos : ∀ᶠ (x : ℕ) in atTop, 0 < x
  refine ⟨⟨fun x => tendsto_sub_nhds_zero_iff.1 (squeeze_zero_norm'
        ((hpos.and (eventually_mem_centredCell e x)).mono fun n hn => h n hn.1 x hn.2)
        (((tendsto_pow_atTop four_ne_zero).comp tendsto_natCast_atTop_atTop).const_div_atTop A)), _,
      hf.integrable.norm.fun_add ((integrable_one_add_norm (r := (4 : ℕ)) (by norm_num)).const_mul
        (A * (1 + ∑ k, ‖e k‖) ^ 4)),
      hpos.mono fun n hn => ⟨(hF n hn).continuous, fun x hx =>
        (norm_le_insert' _ (f x)).trans (add_le_add le_rfl ((h n hn x hx).trans ?_))⟩⟩,
    B + A, hpos.mono fun n hn => ⟨hF n hn, fun x => ?_⟩⟩
  --> n : ℕ;  hn : 0 < n;  x : Space;  hx : x ∈ centredCell e n
  --> ⊢ A / ↑n ^ 4 ≤ A * (1 + ∑ k, ‖e k‖) ^ 4 * (1 + ‖x‖) ^ (-↑4)
  · have hnorm : 1 + ‖x‖ ≤ n * (1 + ∑ k, ‖e k‖) := by
      rw [mul_one_add, Finset.mul_sum, ← sum_inner_dualEdge he x]
      --> ⊢ 1 + ‖∑ k, ⟪dualEdge e k, x⟫ • e k‖ ≤ ↑n + ∑ i, ↑n * ‖e i‖
      exact add_le_add (Nat.one_le_cast.2 hn) (norm_sum_le_of_le _ fun k _ =>
        (norm_smul_le ..).trans (mul_le_mul_of_nonneg_right
          ((abs_le.2 (hx k)).trans (half_le_self n.cast_nonneg)) (norm_nonneg _)))
    rw [Real.rpow_neg (by positivity), Real.rpow_natCast, ← div_eq_mul_inv,
      div_le_div_iff₀ (by positivity) (by positivity)]
    --> ⊢ A * (1 + ‖x‖) ^ 4 ≤ A * (1 + ∑ k, ‖e k‖) ^ 4 * ↑n ^ 4
    linear_combination A * pow_le_pow_left₀ (by positivity) hnorm 4
  --> n : ℕ;  hn : 0 < n;  x : Space  ⊢ ‖F n x‖ ≤ B + A
  · obtain ⟨m, hm⟩ := exists_add_mem_centredCell he hn x
    --> m : Fin 3 → ℤ;  hm : x + (latticeVector e ↑n) m ∈ centredCell e n
    rw [← (hF n hn).periodic m]
    --> ⊢ ‖F n (x + (latticeVector e ↑n) m)‖ ≤ B + A
    exact (norm_le_insert' _ _).trans (add_le_add (hB _)
      ((h n hn _ hm).trans (div_le_self hA (one_le_pow₀ (Nat.one_le_cast.2 hn)))))

/-- With enough momenta on each torus, the Fourier sums tend to their function. -/
theorem eventually_torusTendsto (hf : IsSchwartz f) :
    ∀ᶠ S : ℕ → Finset (Fin 3 → ℤ) in atTop, TorusTendsto e (fun n => fourierSum e n (S n) f) f := by
  obtain ⟨A, hA⟩ := exists_norm_translates_sub_le he hf
  --> A : ℝ
  --> hA : ∀ n > 0, ∀ x ∈ centredCell e n, ‖∑' (m : Fin 3 → ℤ), f (x + (latticeVector e ↑n) m) - f x‖ ≤ A / ↑n ^ 4
  choose! S₀ hS₀ using fun n (hn : 0 < n) =>
    eventually_atTop.1 (Metric.tendstoUniformly_iff.1
      (tendstoUniformly_fourierSum he hn hf) (1 / n ^ 4) (by positivity))
  --> S₀ : ℕ → Finset (Fin 3 → ℤ)
  --> hS₀ : ∀ (n : ℕ), 0 < n → ∀ (b : Finset (Fin 3 → ℤ)), S₀ n ⊆ b → ∀ (x : Space), dist (∑' (m : Fin 3 → ℤ), f (x + (latticeVector e ↑n) m)) (fourierSum e n b f x) < 1 / ↑n ^ 4
  refine (eventually_ge_atTop S₀).mono fun S hS =>
    torusTendsto_of_le he hf (abs_nonneg (1 + A)) (fun n hn => ?_) fun n hn x hx => ?_
  --> S : ℕ → Finset (Fin 3 → ℤ);  hS : S₀ ≤ S;  n : ℕ;  hn : n > 0
  --> ⊢ IsTorusSmooth e n (fourierSum e n (S n) f)
  · unfold fourierSum
    --> ⊢ IsTorusSmooth e n fun r => ∑ j ∈ S n, ↑(↑n ^ 3 * cellVolume e)⁻¹ * hat f ((torusMomentum e n) j) * torusWave e n j r
    simp only [← Finset.sum_coe_sort (S n)]
    --> ⊢ IsTorusSmooth e n fun r => ∑ i, ↑(↑n ^ 3 * cellVolume e)⁻¹ * hat f ((torusMomentum e n) ↑i) * torusWave e n (↑i) r
    exact .sum fun j => .mul (.const _) (isTorusSmooth_torusWave he hn j)
  --> S : ℕ → Finset (Fin 3 → ℤ);  hS : S₀ ≤ S;  n : ℕ;  hn : n > 0;  x : Space;  hx : x ∈ centredCell e n
  --> ⊢ ‖fourierSum e n (S n) f x - f x‖ ≤ |1 + A| / ↑n ^ 4
  · refine (norm_sub_le_norm_sub_add_norm_sub ..).trans
      ((add_le_add ((dist_eq_norm' ..).ge.trans (hS₀ n hn _ (hS n) x).le) (hA n hn x hx)).trans ?_)
    --> ⊢ 1 / ↑n ^ 4 + A / ↑n ^ 4 ≤ |1 + A| / ↑n ^ 4
    linear_combination le_abs_self (1 + A) / (n : ℝ) ^ 4

/-! ### The modes -/

omit he

open scoped Pointwise in
/-- The sets of momenta may be taken symmetric. -/
theorem exists_symmetric {P : (ℕ → Finset (Fin 3 → ℤ)) → Prop} (h : ∀ᶠ S in atTop, P S) :
    ∃ S : ℕ → Finset (Fin 3 → ℤ), (∀ n j, j ∈ S n ↔ -j ∈ S n) ∧ P S :=
  let ⟨S, hS⟩ := eventually_atTop.1 h
  ⟨fun n => S n ∪ -S n, by simp [or_comm], hS _ fun _ => Finset.subset_union_left⟩

theorem IsEvenSchwartz.conj_hat {f : Space → ℝ} (hf : IsEvenSchwartz (f ·)) (q : Space) :
    conj (hat (f ·) q) = hat (f ·) q := by
  simp only [Jellium.conj_hat, Complex.conj_ofReal, ← hat_comp_neg, hf.even]

variable (hS : ∀ j, j ∈ S ↔ -j ∈ S)
include hS

theorem fourierSum_comp_neg (f : Space → ℂ) (r : Space) :
    fourierSum e n S f (-r) = fourierSum e n S (fun t => f (-t)) r :=
  Finset.sum_equiv (.neg _) hS fun j _ => by
    --> ⊢ ↑(↑n ^ 3 * cellVolume e)⁻¹ * hat f ((torusMomentum e n) j) * torusWave e n j (-r) = ↑(↑n ^ 3 * cellVolume e)⁻¹ * hat (fun t => f (-t)) ((torusMomentum e n) ((Equiv.neg (Fin 3 → ℤ)) j)) * torusWave e n ((Equiv.neg (Fin 3 → ℤ)) j) r
    simp only [Equiv.neg_apply, torusWave, map_neg, hat_comp_neg, neg_neg, inner_neg_left,
      inner_neg_right]

theorem IsEvenSchwartz.fourierSum_neg (hf : IsEvenSchwartz f) (r : Space) :
    fourierSum e n S f (-r) = fourierSum e n S f r := by
  simp only [fourierSum_comp_neg hS, hf.even]

theorem IsEvenSchwartz.re_fourierSum {f : Space → ℝ} (hf : IsEvenSchwartz (f ·)) (r : Space) :
    (fourierSum e n S (f ·) r).re = fourierSum e n S (f ·) r := by
  refine Complex.conj_eq_iff_re.1 (.trans ?_ (hf.fourierSum_neg hS r))
  --> ⊢ (starRingEnd ℂ) (fourierSum e n S (fun x => ↑(f x)) r) = fourierSum e n S (fun x => ↑(f x)) (-r)
  simp only [fourierSum, map_sum, map_mul, Complex.conj_ofReal, hf.conj_hat, conj_torusWave]

include he

/-- **Any correlations that obey the uncertainty principle come from a meter.** Here they are cut
off to a finite set of momenta. For each of these we take a cosine and a sine, twice. The second
copy only adds noise. -/
theorem IsMeter.exists_isTorusMeter {C N : Space → ℝ} {L : Space → ℂ} (hm : IsMeter C L N)
    (hn : 0 < n) :
    ∃ (v : S × Bool × Bool → Space → ℂ) (φ : _),
      IsTorusMeter e n (fun r => (fourierSum e n S (C ·) r).re) (fourierSum e n S L)
        (fun r => (fourierSum e n S (N ·) r).re) v φ := by
  -- Each momentum has a cosine and a sine, and each of those has two oscillators.
  let mode (i : S × Bool × Bool) (x : Space) : ℝ :=
    √(n ^ 3 * cellVolume e)⁻¹ * ((bif i.2.2 then 1 else .I) * torusWave e n i.1 x).re
  have hmode (i) : IsTorusSmooth e n (mode i ·) := by
    have h (c) := (IsTorusSmooth.const c).mul (isTorusSmooth_torusWave he hn i.1)
    --> h : ∀ (c : ℂ), IsTorusSmooth e n fun x => c * torusWave e n (↑i.1) x
    simp only [mode, Complex.ofReal_mul, Complex.re_eq_add_conj, div_eq_mul_inv]
    --> ⊢ IsTorusSmooth e n fun x => ↑√(↑n ^ 3 * cellVolume e)⁻¹ * (((bif i.2.2 then 1 else Complex.I) * torusWave e n (↑i.1) x + (starRingEnd ℂ) ((bif i.2.2 then 1 else Complex.I) * torusWave e n (↑i.1) x)) * 2⁻¹)
    exact .mul (.const _) (((h _).add (h _).conjugate).mul (.const _))
  have key {f} (hf : IsEvenSchwartz f) (a b : Space → Bool → ℂ)
      (h : ∀ q, hat f q = ∑ t, a q t * b q t) :
      Correlates e n (fun i x => a (torusMomentum e n i.1.1) i.2.1 * mode i x)
        (fun i x => b (torusMomentum e n i.1.1) i.2.1 * mode i x) (fourierSum e n S f) := by
    refine ⟨fun i => .mul (.const _) (hmode i), fun i => .mul (.const _) (hmode i), fun x y => ?_⟩
    --> x y : Space
    --> ⊢ ∑ i, … * (b ((torusMomentum e n) ↑i.1) i.2.1 * ↑(mode i y)) = fourierSum e n S f (x - y)
    have hcos (j t) : ∑ s, mode (j, t, s) x * mode (j, t, s) y =
        (n ^ 3 * cellVolume e)⁻¹ * (torusWave e n j (x - y)).re := by
      simp only [mode, mul_mul_mul_comm √_ (Complex.re _), ← Finset.mul_sum]
      --> ⊢ √(↑n ^ 3 * cellVolume e)⁻¹ * √(↑n ^ 3 * cellVolume e)⁻¹ * ∑ i, ((bif i then 1 else Complex.I) * torusWave e n (↑j) x).re * ((bif i then 1 else Complex.I) * torusWave e n (↑j) y).re = …
      rw [Real.mul_self_sqrt (by positivity), sub_eq_add_neg, torusWave_add, ← conj_torusWave]
      --> ⊢ (↑n ^ 3 * cellVolume e)⁻¹ * … = (↑n ^ 3 * cellVolume e)⁻¹ * (torusWave e n (↑j) x * (starRingEnd ℂ) (torusWave e n (↑j) y)).re
      simp
    rw [← add_self_div_two (fourierSum ..)]
    --> ⊢ … = (fourierSum e n S f (x - y) + fourierSum e n S f (x - y)) / 2
    nth_rw 2 [← hf.fourierSum_neg hS]
    --> ⊢ … = (fourierSum e n S f (x - y) + fourierSum e n S f (-(x - y))) / 2
    simp only [Fintype.sum_prod_type, mul_mul_mul_comm (a _ _) (mode _ _ : ℂ), ← Finset.mul_sum,
      ← Complex.ofReal_mul, ← Complex.ofReal_sum, hcos, ← Finset.sum_mul, ← h, fourierSum,
      ← Finset.sum_add_distrib, Finset.sum_div, ← Finset.sum_coe_sort S]
    --> ⊢ ∑ x_1, hat f ((torusMomentum e n) ↑x_1) * ↑((↑n ^ 3 * cellVolume e)⁻¹ * (torusWave e n (↑x_1) (x - y)).re) = ∑ i, (↑(↑n ^ 3 * cellVolume e)⁻¹ * hat f ((torusMomentum e n) ↑i) * torusWave e n (↑i) (x - y) + ↑(↑n ^ 3 * cellVolume e)⁻¹ * hat f ((torusMomentum e n) ↑i) * torusWave e n (↑i) (-(x - y))) / 2
    refine Fintype.sum_congr _ _ fun j => ?_
    --> j : ↥S
    --> ⊢ hat f ((torusMomentum e n) ↑j) * ↑((↑n ^ 3 * cellVolume e)⁻¹ * (torusWave e n (↑j) (x - y)).re) = (↑(↑n ^ 3 * cellVolume e)⁻¹ * hat f ((torusMomentum e n) ↑j) * torusWave e n (↑j) (x - y) + ↑(↑n ^ 3 * cellVolume e)⁻¹ * hat f ((torusMomentum e n) ↑j) * torusWave e n (↑j) (-(x - y))) / 2
    rw [Complex.ofReal_mul, Complex.re_eq_add_conj, conj_torusWave]
    --> ⊢ hat f ((torusMomentum e n) ↑j) * (↑(↑n ^ 3 * cellVolume e)⁻¹ * ((torusWave e n (↑j) (x - y) + torusWave e n (↑j) (-(x - y))) / 2)) = …
    ring
  -- The first records the density. The second supplies any noise beyond the uncertainty principle.
  choose α β hC hL hN using hm.uncertainty
  --> α : Space → ℂ;  β : Space → ℝ
  --> hC : ∀ (k : Space), hat (fun x => ↑(C x)) k = α k * (starRingEnd ℂ) (α k)
  --> hL : ∀ (k : Space), hat L k = ↑(β k) * α k
  --> hN : ∀ (k : Space), β k ^ 2 ≤ (hat (fun x => ↑(N x)) k).re
  let a (q) (t : Bool) := bif t then α q else 0
  let b (q) (t : Bool) := bif t then β q else √((hat (N ·) q).re - β q ^ 2)
  refine ⟨fun i x => a (torusMomentum e n i.1) i.2.1 * mode i x,
      fun i x => b (torusMomentum e n i.1) i.2.1 * mode i x,
      ?_, ?_, ?_, hm.link.fourierSum_neg hS⟩ <;>
    simp only [hm.kick.re_fourierSum hS, hm.feedback.re_fourierSum hS, Complex.ofReal_mul (b _ _),
      map_mul conj (a _ _), Complex.conj_ofReal]
  --> ⊢ Correlates e n (fun i x => a ((torusMomentum e n) ↑i.1) i.2.1 * ↑(mode i x)) (fun i x => (starRingEnd ℂ) (a ((torusMomentum e n) ↑i.1) i.2.1) * ↑(mode i x)) fun x => fourierSum e n S (fun x => ↑(C x)) x
  · exact key hm.kick a (conj <| a · ·) fun q => by simp [a, hC]
  --> ⊢ Correlates e n (fun x1 x2 => ↑(b ((torusMomentum e n) ↑x1.1) x1.2.1) * ↑(mode x1 x2)) (fun i x => a ((torusMomentum e n) ↑i.1) i.2.1 * ↑(mode i x)) (fourierSum e n S L)
  · exact key hm.link (b · ·) a fun q => by simp [a, b, hL]
  --> ⊢ Correlates e n (fun x1 x2 => ↑(b ((torusMomentum e n) ↑x1.1) x1.2.1) * ↑(mode x1 x2)) (fun x1 x2 => ↑(b ((torusMomentum e n) ↑x1.1) x1.2.1) * ↑(mode x1 x2)) fun x => fourierSum e n S (fun x => ↑(N x)) x
  · refine key hm.feedback (b · ·) (b · ·) fun q => ?_
    --> q : Space  ⊢ hat (fun x => ↑(N x)) q = ∑ t, ↑(b q t) * ↑(b q t)
    simp [b, ← sq, ← Complex.ofReal_pow, hN, Complex.conj_eq_iff_re.1 (hm.feedback.conj_hat q)]

-- Left out here: 19 repetitive declarations (norm_fermiProj_le, norm_one_sub_fermiProj_le, fermiKernel_zero_nonneg, …, HasFraction).
end Jellium.Meter
end Jellium.Upper.Meter.Poisson
section Jellium.Upper.Kick.Fraction
open Filter Topology
open scoped Real
namespace Jellium.Kick
variable {e : Fin 3 → Space} {up : ℕ → ℕ} {x b : ℝ}

/-- A fully antisymmetric state is allowed for any numbers of the two spins. -/
theorem isLowerBound_ferromagnet (h : IsLowerBound e up b) :
    IsLowerBound e (· ^ 3) b :=
  Eventually.mono h fun _ h ψ ⟨smooth, support, odd, norm⟩ =>
    h ψ ⟨smooth, support, fun i j ne _ => odd i j ne (iff_of_true i.2 j.2), norm⟩

theorem hasFraction_one : HasFraction (· ^ 3) 1 := …  -- left out, as it's much like another proof

namespace HasFraction

variable (h : HasFraction up x)
include h

theorem nonneg : 0 ≤ x := ge_of_tendsto' h.tendsto fun _ => by positivity

/-- The electrons of spin down have the fraction `1 - x`. -/
theorem either : ∀ σ, HasFraction (fun n => cond σ (up n) (n ^ 3 - up n)) (cond σ x (1 - x)) := …  -- left out, as it's much like another proof

/-- The densities of the two spins give their Fermi momenta. -/
theorem isPolarisation {kF : Bool → ℝ} (he : 0 < cellVolume e)
    (hk : ∀ σ, kF σ ^ 3 = 6 * π ^ 2 * cond σ x (1 - x) / cellVolume e) :
    IsPolarisation e (fun σ n => cond σ (up n) (n ^ 3 - up n)) kF := …  -- left out, as it's much like another proof

end HasFraction

end Jellium.Kick

end Jellium.Upper.Kick.Fraction

section Jellium.Upper.Meter.Energy

/-!
# The energy of the metered sea is an upper bound

This file removes the torus. The noise is integrable, so it does not spoil the clustering. A source
only changes the kick that the other electrons feel, so the moments of the feedback converge just as
the density matrix does.

A prime marks the sequence that approximates a function on larger and larger tori. The result is
`not_isLowerBound_metered`.
-/

open MeasureTheory Filter Topology Jellium.Kick Jellium.Math
open Complex (I exp)
open scoped Shortcuts ComplexConjugate Real

namespace Jellium.Meter

variable {e : Fin 3 → Space} {kF : Bool → ℝ} {K : ℕ → Bool → Finset (Fin 3 → ℤ)}
  {J : Bool → Bool → Space → ℝ} {J' : ℕ → Bool → Bool → Space → ℝ} {C N : Space → ℝ}
  {C' : ℕ → Space → ℝ} {L ℓ : Space → ℂ} {L' ℓ' : ℕ → Space → ℂ} {W : Bool → Weight Space}
  {w : Bool → Space → ℂ} {b c B R : ℝ}

theorem norm_exp_sub_one_le_mul {z : ℂ} (h : ‖z‖ ≤ B) : ‖exp z - 1‖ ≤ ‖z‖ * Real.exp B :=
  le_trans (by simpa using z.norm_exp_sub_sum_le_norm_mul_exp 1)
    (mul_le_mul_of_nonneg_left (Real.exp_le_exp.2 h) (norm_nonneg z))

theorem isSchwartz_comp_neg (hℓ : IsSchwartz ℓ) : IsSchwartz fun t => ℓ (-t) :=
  hℓ.elim fun g h => h ▸ ⟨g.compCLMOfContinuousLinearEquiv ℝ (.neg ℝ), rfl⟩

/-- The periodic approximations of a field are uniformly bounded, both pointwise and in `L¹`. -/
theorem TorusTendsto.exists_bound (h : TorusTendsto e ℓ' ℓ) (he : 0 < cellVolume e) :
    ∃ B, ∀ᶠ n in atTop, IsTorusSmooth e n (ℓ' n) ∧ (∀ x, ‖ℓ' n x‖ ≤ B) ∧
      ∀ a, ∫ r in region e n, ‖ℓ' n (r - a)‖ ≤ B := by
  obtain ⟨⟨B, hB⟩, L, hL⟩ := And.intro h.bounded (h.exists_integral_norm_le he)
  --> B : ℝ;  hB : ∀ᶠ (n : ℕ) in atTop, IsTorusSmooth e n (ℓ' n) ∧ ∀ (x : Space), ‖ℓ' n x‖ ≤ B;  L : ℝ
  --> hL : ∀ᶠ (n : ℕ) in atTop, ∫ (x : Space) in centredCell e n, ‖ℓ' n x‖ ≤ L
  use max B L
  --> ⊢ ∀ᶠ (n : ℕ) in atTop, IsTorusSmooth e n (ℓ' n) ∧ (∀ (x : Space), ‖ℓ' n x‖ ≤ max B L) ∧ ∀ (a : Space), … ≤ max B L
  filter_upwards [hB, hL, eventually_gt_atTop 0] with n ⟨hs, hB⟩ hL hn
  --> n : ℕ;  hs : IsTorusSmooth e n (ℓ' n);  hB : ∀ (x : Space), ‖ℓ' n x‖ ≤ B
  --> hL : ∫ (x : Space) in centredCell e n, ‖ℓ' n x‖ ≤ L;  hn : 0 < n
  have hp : IsLatticePeriodic e n (‖ℓ' n ·‖) := fun m x => congrArg norm (hs.periodic m x)
  refine ⟨hs, fun x => le_max_of_le_left (hB x), fun a => le_max_of_le_right ?_⟩
  --> a : Space  ⊢ ∫ (r : Space) in region e n, ‖ℓ' n (r - a)‖ ≤ L
  simpa only [sub_eq_neg_add, hp.setIntegral_comp_add he hs.continuous.norm hn,
    integral_region_eq_centredCell he hn hs.continuous.norm hp] using hL

/-- Bounded and integrable noise does not spoil the clustering. -/
theorem isClustered_damped {ν : Measure Space} {Γ Γ₀ : Dipole → Dipole → ℂ} {D B₂ : ℝ}
    (h : IsClustered ν D fun d d' => Γ d d' - Γ₀ d d')
    (hΓ : Measurable fun p : Dipole × Dipole => Γ p.1 p.2) (h₂ : ∀ d d', ‖Γ d d'‖ ≤ B₂)
    (hC : Measurable C) (hB : ∀ r, |C r| ≤ B)
    (hL : ∀ a, Integrable (fun r => |C (r - a)|) ν ∧ ∫ r, |C (r - a)| ∂ν ≤ B) :
    IsClustered ν (Real.exp (4 * B) * (4 * B * (Real.exp (4 * B) * B₂) + D))
      fun d d' => damped C d d' (Γ d d') (Γ₀ d d') := by
  choose hnoise _ hhalf using noise_bounds hB
  --> hnoise : ∀ (d d' : Dipole), |noise C d d'| ≤ 4 * B
  --> h✝ : ∀ (d d' : Dipole), ‖↑(rexp (-noise C d d'))‖ ≤ rexp (4 * B)
  --> hhalf : ∀ (d d' : Dipole), ‖↑(rexp (-noise C d d' / 2))‖ ≤ rexp (4 * B / 2)
  have hB₂ := (norm_nonneg _).trans (h₂ 0 0)
  --> hB₂ : 0 ≤ B₂
  have hm : Measurable fun p : Dipole × Dipole => damped C p.1 p.2 (Γ p.1 p.2) (Γ₀ p.1 p.2) := by
    have h₀ := hΓ.fun_sub h.measurable
    --> h₀ : Measurable fun i => Γ i.1 i.2 - (Γ i.1 i.2 - Γ₀ i.1 i.2)
    simp only [sub_sub_cancel] at h₀
    --> h₀ : Measurable fun i => Γ₀ i.1 i.2
    unfold damped noise
    --> ⊢ Measurable fun p => ↑(rexp (-(C (p.1.1 - p.1.1) - C (p.1.1 - p.1.2) - C (p.1.2 - p.1.1) + C (p.1.2 - p.1.2)) / 2)) * ↑(rexp (-(C (p.2.1 - p.2.1) - C (p.2.1 - p.2.2) - C (p.2.2 - p.2.1) + C (p.2.2 - p.2.2)) / 2)) * (↑(rexp (-(C (p.1.1 - p.2.1) - C (p.1.1 - p.2.2) - C (p.1.2 - p.2.1) + C (p.1.2 - p.2.2)))) * Γ p.1 p.2 - Γ₀ p.1 p.2)
    fun_prop
  -- The noise adds a correlation that is bounded by the covariance of the two dipoles.
  have hle (d d') : ‖damped C d d' (Γ d d') (Γ₀ d d')‖ ≤
      Real.exp (4 * B) * (|noise C d d'| * (Real.exp (4 * B) * B₂) + ‖Γ d d' - Γ₀ d d'‖) := by
    have hx : ‖((-noise C d d' : ℝ) : ℂ)‖ = |noise C d d'| := by simp
    refine norm_mul_le_of_le ((norm_mul_le_of_le (hhalf d d) (hhalf d' d')).trans_eq
      (by rw [← Real.exp_add, add_halves])) ?_
    --> ⊢ ‖↑(rexp (-noise C d d')) * Γ d d' - Γ₀ d d'‖ ≤ |noise C d d'| * (rexp (4 * B) * B₂) + ‖Γ d d' - Γ₀ d d'‖
    rw [← sub_add_sub_cancel _ (Γ d d'), ← sub_one_mul, ← mul_assoc, Complex.ofReal_exp, ← hx]
    --> ⊢ ‖(exp ↑(-noise C d d') - 1) * Γ d d' + (Γ d d' - Γ₀ d d')‖ ≤ ‖↑(-noise C d d')‖ * rexp (4 * B) * B₂ + ‖Γ d d' - Γ₀ d d'‖
    exact norm_add_le_of_le
      (norm_mul_le_of_le (norm_exp_sub_one_le_mul (hx.trans_le (hnoise d d'))) (h₂ d d')) le_rfl
  refine ⟨hm, fun d d' => ?_, fun d d' => ?_⟩
  --> d d' : Dipole
  --> ⊢ ‖damped C d d' (Γ d d') (Γ₀ d d')‖ ≤ rexp (4 * B) * (4 * B * (rexp (4 * B) * B₂) + D)
  · linear_combination hle d d' +
      Real.exp (4 * B) * (Real.exp (4 * B) * B₂ * hnoise d d' + h.norm_le d d')
  -- That covariance is integrable in their distance.
  --> d d' : Dipole
  --> ⊢ Integrable (fun r => damped C (r - d.1, r - d.2) d' (Γ (r - d.1, r - d.2) d') (Γ₀ (r - d.1, r - d.2) d')) ν ∧ ∫ (r : Space), ‖damped C (r - d.1, r - d.2) d' (Γ (r - d.1, r - d.2) d') (Γ₀ (r - d.1, r - d.2) d')‖ ∂ν ≤ rexp (4 * B) * (4 * B * (rexp (4 * B) * B₂) + D)
  let P (f : Space → ℝ) (c : ℝ) := Integrable f ν ∧ ∫ r, f r ∂ν ≤ c
  have add {f g a b} (hf : P f a) (hg : P g b) : P (fun r => f r + g r) (a + b) :=
    ⟨hf.1.add hg.1, (integral_add hf.1 hg.1).trans_le (add_le_add hf.2 hg.2)⟩
  have mul {f a c} (hc : 0 ≤ c) (hf : P f a) : P (fun r => c * f r) (c * a) :=
    ⟨hf.1.const_mul c, (integral_const_mul ..).trans_le (mul_le_mul_of_nonneg_left hf.2 hc)⟩
  obtain ⟨hi, hint⟩ := mul (Real.exp_nonneg (4 * B)) <|
    add (mul (mul_nonneg (Real.exp_nonneg (4 * B)) hB₂)
        (add (add (add (hL (d.1 + d'.1)) (hL (d.1 + d'.2))) (hL (d.2 + d'.1))) (hL (d.2 + d'.2))))
      ((h.integral_le d d').imp_left Integrable.norm)
  --> hi : Integrable (fun r => rexp (4 * B) * (rexp (4 * B) * B₂ * (|C (r - (d.1 + d'.1))| + |C (r - (d.1 + d'.2))| + |C (r - (d.2 + d'.1))| + |C (r - (d.2 + d'.2))|) + ‖Γ (r - d.1, r - d.2) d' - Γ₀ (r - d.1, r - d.2) d'‖)) ν
  --> hint : ∫ (r : Space), (fun r => rexp (4 * B) * (rexp (4 * B) * B₂ * (|C (r - (d.1 + d'.1))| + |C (r - (d.1 + d'.2))| + |C (r - (d.2 + d'.1))| + |C (r - (d.2 + d'.2))|) + ‖Γ (r - d.1, r - d.2) d' - Γ₀ (r - d.1, r - d.2) d'‖)) r ∂ν ≤ rexp (4 * B) * (rexp (4 * B) * B₂ * (B + B + B + B) + D)
  refine ⟨hi.mono'
      (hm.comp (f := fun r => ((r - d.1, r - d.2), d')) (by fun_prop)).aestronglyMeasurable
      (.of_forall ?bound),
    (integral_mono_of_nonneg (.of_forall fun _ => norm_nonneg _) hi (.of_forall ?bound)).trans
      (hint.trans_eq (by ring))⟩
  --> ⊢ ∀ (x : Space), ‖damped C (x - d.1, x - d.2) d' (Γ (x - d.1, x - d.2) d') (Γ₀ (x - d.1, x - d.2) d')‖ ≤ rexp (4 * B) * (rexp (4 * B) * B₂ * (|C (x - (d.1 + d'.1))| + |C (x - (d.1 + d'.2))| + |C (x - (d.2 + d'.1))| + |C (x - (d.2 + d'.2))|) + ‖Γ (x - d.1, x - d.2) d' - Γ₀ (x - d.1, x - d.2) d'‖)
  intro r
  --> r : Space
  --> ⊢ ‖damped C (r - d.1, r - d.2) d' (Γ (r - d.1, r - d.2) d') (Γ₀ (r - d.1, r - d.2) d')‖ ≤ rexp (4 * B) * (rexp (4 * B) * B₂ * (|C (r - (d.1 + d'.1))| + |C (r - (d.1 + d'.2))| + |C (r - (d.2 + d'.1))| + |C (r - (d.2 + d'.2))|) + ‖Γ (r - d.1, r - d.2) d' - Γ₀ (r - d.1, r - d.2) d'‖)
  simp only [← sub_sub]
  --> ⊢ … ≤ rexp (4 * B) * (rexp (4 * B) * B₂ * (|C (r - d.1 - d'.1)| + |C (r - d.1 - d'.2)| + |C (r - d.2 - d'.1)| + |C (r - d.2 - d'.2)|) + …)
  linear_combination hle (r - d.1, r - d.2) d' +
    Real.exp (4 * B) ^ 2 * B₂ * abs_noise_le C (r - d.1, r - d.2) d'

theorem norm_tilt_sub_one_le (hB : ∀ t, ‖ℓ t‖ ≤ B) {z : ℂ} (hz : ‖z‖ ≤ R) (f : Space → ℝ)
    (d : Dipole) (t : Space) :
    ‖tilt (dipoleKick f d) ℓ z t - 1‖ ≤
      2 * R * Real.exp (R * (B + B)) * ‖ℓ t‖ + ‖dipoleKick f d t - 1‖ := by
  have h {B} (hB : ‖ℓ t‖ ≤ B) :=
    norm_mul_le_of_le hz (norm_add_le_of_le hB ((Complex.norm_conj _).trans_le hB))
  --> h : ∀ {B : ℝ}, ‖ℓ t‖ ≤ B → ‖z * (ℓ t + (starRingEnd ℂ) (ℓ t))‖ ≤ R * (B + B)
  refine (norm_sub_le_norm_sub_add_norm_sub _ (dipoleKick f d t) _).trans (add_le_add ?_ le_rfl)
  --> ⊢ ‖tilt (dipoleKick f d) ℓ z t - dipoleKick f d t‖ ≤ 2 * R * rexp (R * (B + B)) * ‖ℓ t‖
  rw [tilt, ← mul_sub_one, norm_mul, norm_dipoleKick]
  --> ⊢ 1 * ‖exp (z * (ℓ t + (starRingEnd ℂ) (ℓ t))) - 1‖ ≤ 2 * R * rexp (R * (B + B)) * ‖ℓ t‖
  linear_combination norm_exp_sub_one_le_mul (h (hB t)) + Real.exp (R * (B + B)) * h le_rfl

/-- The generating function is entire, so Cauchy's formula gives the moments of the field. -/
theorem differentiable_generator (hJ : IsJastrow J) (hℓ : IsSchwartz ℓ) (σ : Bool) (d : Dipole) :
    Differentiable ℂ (generator kF J σ ℓ d) := by
  obtain ⟨B, hB⟩ := hℓ.bounded
  --> B : ℝ;  hB : ∀ (x : Space), ‖ℓ x‖ ≤ B
  have h (s k) := differentiable_seaMoment (kF := kF s) (k := k)
    (u := tilt (dipoleKick (J σ s) d) ℓ) (by
      --> s : Bool;  k : ℕ  ⊢ Continuous fun p => tilt (dipoleKick (J σ s) d) ℓ p.2 p.1
      have := hℓ.continuous
      --> this : Continuous ℓ
      have := (hJ.smooth σ s).continuous
      --> this : Continuous (J σ s)
      unfold tilt dipoleKick
      --> ⊢ Continuous fun p => cis (J σ s (p.1 - d.1) - J σ s (p.1 - d.2)) * exp (p.2 * (ℓ p.1 + (starRingEnd ℂ) (ℓ p.1)))
      fun_prop)
    (fun _ => (differentiable_id.mul_const _).cexp.const_mul _) fun R =>
      ⟨_, (hℓ.integrable.norm.const_mul _).fun_add (isKick_dipoleKick (hJ.integrable σ s) d).2.norm,
        fun _ hz => norm_tilt_sub_one_le hB hz _ d⟩
  --> h : ∀ (s : Bool) (k : ℕ) (x y : Fin k → Space), Differentiable ℂ fun z => seaMoment (kF s) (tilt (dipoleKick (J σ s) d) ℓ z) x y
  exact (differentiable_id.mul_const _).cexp.fun_mul ((h σ _ _ _).fun_mul (h (!σ) _ _ _))

/-- The forces still converge when those of the feedback are added. -/
theorem isForceSequence_fedBack (hJ : IsForceSequence e J' J) (hL : IsEvenSchwartz L)
    (ht : ∀ᶠ n in atTop, IsTorusJastrow e n (fedBack (J' n) (L' n)) ∧ ContDiff ℝ (⊤ : ℕ∞) (L' n))
    (h : ∀ k, TorusTendsto e (fun n => slant k (L' n)) (slant k L)) :
    IsForceSequence e (fun n => fedBack (J' n) (L' n)) (fedBack J L) := by
  refine ⟨isPairFunction_fedBack hJ.1 hL.1.temperate.1 hL.even, ht.mono fun _ h => h.1,
    fun σ τ k => ?_⟩
  --> σ τ : Bool;  k : Fin 3
  --> ⊢ CellTendsto e (fun n => axisDeriv (fedBack (J' n) (L' n) σ τ) k) (axisDeriv (fedBack J L σ τ) k) ∧ ∃ B, ∀ᶠ (n : ℕ) in atTop, ∀ z ∈ centredCell e n, ‖axisDeriv (fedBack (J' n) (L' n) σ τ) k z‖ ≤ B
  have hadd {J L} (hJ : IsPairFunction J) (hL : ContDiff ℝ (⊤ : ℕ∞) L) (x) :
      axisDeriv (fedBack J L σ τ) k x = axisDeriv (J σ τ) k x + 2 * (slant k L x).re :=
    congr($((((hJ.smooth σ τ).differentiable (by simp) x).hasFDerivAt.fun_add
      ((Complex.reCLM.hasFDerivAt.comp x
        (hL.differentiable (by simp) x).hasFDerivAt).const_mul 2)).fderiv) _)
  have heq := (hJ.torus.and ht).mono fun _ h => hadd h.1.1 h.2.2
  --> heq : ∀ᶠ (x : ℕ) in atTop, ∀ (x_1 : Space), axisDeriv (fedBack (J' x) (L' x) σ τ) k x_1 = axisDeriv (J' x σ τ) k x_1 + 2 * (slant k (L' x) x_1).re
  have hle {x a b : ℝ} {z : ℂ} (hx : ‖x‖ ≤ a) (hz : ‖z‖ ≤ b) : ‖x + 2 * z.re‖ ≤ a + 2 * b :=
    norm_add_le_of_le hx (norm_mul_le_of_le Real.norm_two.le (z.abs_re_le_norm.trans hz))
  obtain ⟨⟨lim₁, G₁, i₁, hG₁⟩, B₁, hB₁⟩ := hJ.force σ τ k
  --> lim₁ : ∀ (x : Space), Tendsto (fun x_1 => axisDeriv (J' x_1 σ τ) k x) atTop (𝓝 (axisDeriv (J σ τ) k x))
  --> G₁ : Space → ℝ;  i₁ : Integrable G₁ volume
  --> hG₁ : ∀ᶠ (n : ℕ) in atTop, Continuous (axisDeriv (J' n σ τ) k) ∧ ∀ x ∈ centredCell e n, ‖axisDeriv (J' n σ τ) k x‖ ≤ G₁ x
  --> B₁ : ℝ;  hB₁ : ∀ᶠ (n : ℕ) in atTop, ∀ z ∈ centredCell e n, ‖axisDeriv (J' n σ τ) k z‖ ≤ B₁
  obtain ⟨⟨lim₂, G₂, i₂, hG₂⟩, B₂, hB₂⟩ := h k
  --> lim₂ : ∀ (x : Space), Tendsto (fun x_1 => slant k (L' x_1) x) atTop (𝓝 (slant k L x));  G₂ : Space → ℝ
  --> i₂ : Integrable G₂ volume
  --> hG₂ : ∀ᶠ (n : ℕ) in atTop, Continuous (slant k (L' n)) ∧ ∀ x ∈ centredCell e n, ‖slant k (L' n) x‖ ≤ G₂ x
  --> B₂ : ℝ
  --> hB₂ : ∀ᶠ (n : ℕ) in atTop, IsTorusSmooth e n (slant k (L' n)) ∧ ∀ (x : Space), ‖slant k (L' n) x‖ ≤ B₂
  refine ⟨⟨fun x => ?_, _, i₁.fun_add (i₂.const_mul 2), ?_⟩, B₁ + 2 * B₂, ?_⟩
  --> x : Space
  --> ⊢ Tendsto (fun x_1 => axisDeriv (fedBack (J' x_1) (L' x_1) σ τ) k x) atTop (𝓝 (axisDeriv (fedBack J L σ τ) k x))
  · rw [hadd hJ.1 hL.1.temperate.1]
    --> ⊢ Tendsto … atTop (𝓝 (axisDeriv (J σ τ) k x + 2 * (slant k L x).re))
    exact ((lim₁ x).add (((Complex.continuous_re.tendsto _).comp (lim₂ x)).const_mul 2)).congr'
      (heq.mono fun _ h => (h x).symm)
  --> ⊢ ∀ᶠ (n : ℕ) in atTop, Continuous (axisDeriv (fedBack (J' n) (L' n) σ τ) k) ∧ ∀ x ∈ centredCell e n, ‖axisDeriv (fedBack (J' n) (L' n) σ τ) k x‖ ≤ G₁ x + 2 * G₂ x
  · filter_upwards [ht, heq, hG₁, hG₂] with n ht heq h₁ h₂
    --> n : ℕ;  ht : IsTorusJastrow e n (fedBack (J' n) (L' n)) ∧ ContDiff ℝ (↑⊤) (L' n)
    --> heq : ∀ (x : Space), axisDeriv (fedBack (J' n) (L' n) σ τ) k x = axisDeriv (J' n σ τ) k x + 2 * (slant k (L' n) x).re
    --> h₁ : Continuous (axisDeriv (J' n σ τ) k) ∧ ∀ x ∈ centredCell e n, ‖axisDeriv (J' n σ τ) k x‖ ≤ G₁ x
    --> h₂ : Continuous (slant k (L' n)) ∧ ∀ x ∈ centredCell e n, ‖slant k (L' n) x‖ ≤ G₂ x
    exact ⟨continuous_axisDeriv (ht.1.smooth σ τ) k,
      fun x hx => heq x ▸ hle (h₁.2 x hx) (h₂.2 x hx)⟩
  --> ⊢ ∀ᶠ (n : ℕ) in atTop, ∀ z ∈ centredCell e n, ‖axisDeriv (fedBack (J' n) (L' n) σ τ) k z‖ ≤ B₁ + 2 * B₂
  · filter_upwards [heq, hB₁, hB₂] with n heq h₁ h₂ x hx using heq x ▸ hle (h₁ x hx) (h₂.2 x)

theorem TorusTendsto.tendsto_noise (h : TorusTendsto e (C' · ·) (C ·)) (d d' : Dipole) :
    Tendsto (fun n => noise (C' n) d d') atTop (𝓝 (noise C d d')) :=
  have h (x) := tendsto_ofReal_iff.1 (h.tendsto x)
  (((h _).sub (h _)).sub (h _)).add (h _)

section Limit

variable (hK : IsSeaSequence e kF K) (hJ : IsJastrowSequence e J' J)
  (hC : TorusTendsto e (C' · ·) (C ·)) (hℓ : TorusTendsto e ℓ' ℓ) (σ : Bool)
include hK hJ

include hC in
/-- With the meter, the connected density matrices still converge, and cluster uniformly. -/
theorem isClusteredLimit_metered :
    IsClusteredLimit e
      (fun n => torusMetered e n (K n) (J' n) (C' n)) (meteredConnected kF J C) := by
  obtain ⟨L, hL⟩ := hJ.exists_integral_abs_le hK.volume_pos
  --> L : ℝ;  hL : ∀ᶠ (n : ℕ) in atTop, ∀ (σ τ : Bool), ∫ (r : Space) in region e n, |J' n σ τ r| ≤ L
  obtain ⟨_, B₂, h₂⟩ := exists_norm_torusGamma_le e L
  --> B₂ : ℝ
  --> h₂ : ∀ (n : ℕ) (K : Bool → Finset (Fin 3 → ℤ)) (J : Bool → Bool → Space → ℝ), IsFilling e n K → IsTorusJastrow e n J → (∀ (σ τ : Bool), ∫ (r : Space) in region e n, |J σ τ r| ≤ L) → (∀ (σ : Bool) (d : Dipole), ‖torusGamma₁ e n K J σ d‖ ≤ w✝) ∧ ∀ (σ τ : Bool) (d d' : Dipole), ‖torusGamma₂ e n K J σ τ d d'‖ ≤ B₂
  obtain ⟨D, hD⟩ := (hK.isClusteredLimit hJ).clustered
  --> D : ℝ
  --> hD : ∀ᶠ (n : ℕ) in atTop, ∀ (σ τ : Bool), IsClustered (volume.restrict (region e n)) D (torusConnected e n (K n) (J' n) σ τ)
  obtain ⟨B, hB⟩ := hC.exists_bound hK.volume_pos
  --> B : ℝ
  --> hB : ∀ᶠ (n : ℕ) in atTop, (IsTorusSmooth e n fun x2 => ↑(C' n x2)) ∧ (∀ (x : Space), ‖↑(C' n x)‖ ≤ B) ∧ ∀ (a : Space), ∫ (r : Space) in region e n, ‖↑(C' n (r - a))‖ ≤ B
  simp only [Complex.norm_real] at hB
  --> hB : ∀ᶠ (n : ℕ) in atTop, … ∧ (∀ (x : Space), ‖C' n x‖ ≤ B) ∧ ∀ (a : Space), ∫ (r : Space) in region e n, ‖C' n (r - a)‖ ≤ B
  have h₁ := hK.tendsto_torusGamma₁ hJ
  --> h₁ : ∀ (σ : Bool) (d : Dipole), Tendsto (fun n => torusGamma₁ e n (K n) (J' n) σ d) atTop (𝓝 (kickedGamma₁ kF J σ d))
  have hhalf (d) := ((hC.tendsto_noise d d).neg.div_const 2).rexp.ofReal
  --> hhalf : ∀ (d : Dipole), Tendsto (fun x => ↑(rexp (-noise (C' x) d d / 2))) atTop (𝓝 ↑(rexp (-noise C d d / 2)))
  exact ⟨⟨_,
      (hK.1.and (hJ.torus.and (hL.and (hD.and hB)))).mono fun n ⟨hK, hJ, hL, hD, hs, hB, hi⟩ σ τ =>
        have hc : Continuous (C' n) := Complex.continuous_re.comp hs.continuous
        isClustered_damped (hD σ τ) (hJ.continuous_torusGamma₂ σ τ hK).measurable
          ((h₂ n _ _ hK hJ hL).2 σ τ) hc.measurable hB
          fun a => ⟨integrableOn_region (hc.comp' (continuous_sub_right a)).abs, hi a⟩⟩,
    fun σ τ d d' => ((hhalf d).mul (hhalf d')).mul
      (((hC.tendsto_noise d d').neg.rexp.ofReal.mul (hK.tendsto_torusGamma₂ hJ σ τ d d')).sub
        ((h₁ σ d).mul (h₁ τ d')))⟩

include hℓ

/-- On the circle of Cauchy's formula, the generating function is bounded uniformly in the size. -/
theorem exists_norm_torusMoment_tilt_le :
    ∃ D, ∀ᶠ n in atTop, ∀ d θ,
      ‖torusMoment e n (K n) (fun x => tilt (dipoleKick (J' n σ x.2) d) (ℓ' n) (cis θ) x.1)
        ![(d.1, σ)] ![(d.2, σ)]‖ ≤ D := by
  obtain ⟨L, hL⟩ := hJ.exists_integral_abs_le hK.volume_pos
  --> L : ℝ;  hL : ∀ᶠ (n : ℕ) in atTop, ∀ (σ τ : Bool), ∫ (r : Space) in region e n, |J' n σ τ r| ≤ L
  obtain ⟨B, hB⟩ := hℓ.exists_bound hK.volume_pos
  --> B : ℝ
  --> hB : ∀ᶠ (n : ℕ) in atTop, IsTorusSmooth e n (ℓ' n) ∧ (∀ (x : Space), ‖ℓ' n x‖ ≤ B) ∧ ∀ (a : Space), ∫ (r : Space) in region e n, ‖ℓ' n (r - a)‖ ≤ B
  refine ⟨_, (hK.1.and (hJ.torus.and (hL.and hB))).mono fun n ⟨hK, hJ, hL, hs, hB, hi⟩ d θ =>
    hK.isFrame.norm_frameMoment_le (L := 2 * 1 * Real.exp (1 * (B + B)) * ∑ _ : Bool, B + 4 * L)
      (inv_pos.2 hK.1).le
      (integrable_electron ((isTorusField_tilt hJ hs σ d _).1.fun_sub continuous_const)) ?_ _ _⟩
  --> n : ℕ
  --> x✝ : IsFilling e n (K n) ∧ IsTorusJastrow e n (J' n) ∧ (∀ (σ τ : Bool), ∫ (r : Space) in region e n, |J' n σ τ r| ≤ L) ∧ IsTorusSmooth e n (ℓ' n) ∧ (∀ (x : Space), ‖ℓ' n x‖ ≤ B) ∧ ∀ (a : Space), ∫ (r : Space) in region e n, ‖ℓ' n (r - a)‖ ≤ B
  --> d : Dipole;  θ : ℝ;  hK : IsFilling e n (K n);  hJ : IsTorusJastrow e n (J' n)
  --> hL : ∀ (σ τ : Bool), ∫ (r : Space) in region e n, |J' n σ τ r| ≤ L;  hs : IsTorusSmooth e n (ℓ' n)
  --> hB : ∀ (x : Space), ‖ℓ' n x‖ ≤ B;  hi : ∀ (a : Space), ∫ (r : Space) in region e n, ‖ℓ' n (r - a)‖ ≤ B
  --> ⊢ ∫ (z : Electron), ‖tilt (dipoleKick (J' n σ z.2) d) (ℓ' n) (cis θ) z.1 - 1‖ ∂electronMeasure (region e n) ≤ 2 * 1 * rexp (1 * (B + B)) * ∑ x, B + 4 * L
  have hc := hs.continuous.norm.fst' (Y := Bool)
  --> hc : Continuous fun x => ‖ℓ' n x.1‖
  have i₁ (c) := (integrable_electron (e := e) (n := n) hc).const_mul c
  --> i₁ : ∀ (c : ℝ), Integrable (fun x => c * ‖ℓ' n x.1‖) (electronMeasure (region e n))
  have i₂ := integrable_electron (e := e) (n := n)
    ((hJ.isTorusField σ d).1.fun_sub (continuous_const (y := 1))).norm
  --> i₂ : Integrable (fun x => ‖spinKick (J' n) σ d x - 1‖) (electronMeasure (region e n))
  refine (integral_mono_of_nonneg (.of_forall fun _ => norm_nonneg _) ((i₁ _).fun_add i₂)
    (.of_forall fun _ => norm_tilt_sub_one_le hB (norm_cis θ).le _ d _)).trans ?_
  --> ⊢ ∫ (a : Electron), 2 * 1 * rexp (1 * (B + B)) * ‖ℓ' n a.1‖ + ‖spinKick (J' n) σ d a - 1‖ ∂electronMeasure (region e n) ≤ …
  rw [integral_add (i₁ _) i₂, integral_const_mul,
    integral_electronMeasure (isCompact_region e n) hc]
  --> ⊢ (2 * 1 * rexp (1 * (B + B)) * ∑ s, ∫ (r : Space) in region e n, ‖ℓ' n (r, s).1‖) + ∫ (a : Electron), ‖spinKick (J' n) σ d a - 1‖ ∂electronMeasure (region e n) ≤ …
  exact add_le_add
    (mul_le_mul_of_nonneg_left (Finset.sum_le_sum fun _ _ => by simpa using hi 0) (by positivity))
    (hJ.integral_spinKick_le σ d hK hL)

/-- The generating function on the torus factorises by spin, and both factors converge. -/
theorem tendsto_torusMoment_tilt (d : Dipole) (z : ℂ) :
    Tendsto (fun n => torusMoment e n (K n)
        (fun x => tilt (dipoleKick (J' n σ x.2) d) (ℓ' n) z x.1) ![(d.1, σ)] ![(d.2, σ)]) atTop
      (𝓝 (seaMoment (kF σ) (tilt (dipoleKick (J σ σ) d) ℓ z) ![d.1] ![d.2] *
        seaDet (kF !σ) (tilt (dipoleKick (J σ !σ) d) ℓ z))) := by
  obtain ⟨⟨hlim, G, hG, hle⟩, B, hB⟩ := hℓ
  --> hlim : ∀ (x : Space), Tendsto (fun x_1 => ℓ' x_1 x) atTop (𝓝 (ℓ x));  G : Space → ℝ
  --> hG : Integrable G volume
  --> hle : ∀ᶠ (n : ℕ) in atTop, Continuous (ℓ' n) ∧ ∀ x ∈ centredCell e n, ‖ℓ' n x‖ ≤ G x;  B : ℝ
  --> hB : ∀ᶠ (n : ℕ) in atTop, IsTorusSmooth e n (ℓ' n) ∧ ∀ (x : Space), ‖ℓ' n x‖ ≤ B
  have h (s) : CellTendsto e (fun n t => tilt (dipoleKick (J' n σ s) d) (ℓ' n) z t - 1)
      (tilt (dipoleKick (J σ s) d) ℓ z · - 1) := by
    obtain ⟨G', hG', hle'⟩ := (hJ.cellTendsto_kick σ s d).dominated
    --> G' : Space → ℝ;  hG' : Integrable G' volume
    --> hle' : ∀ᶠ (n : ℕ) in atTop, (Continuous fun z => dipoleKick (J' n σ s) d z - 1) ∧ ∀ x ∈ centredCell e n, ‖dipoleKick (J' n σ s) d x - 1‖ ≤ G' x
    refine ⟨fun t =>
        ((hJ.tendsto_cis σ s _ _).mul (((hlim t).add (hlim t).star).const_mul z).cexp).sub_const 1,
      _, (hG.const_mul (2 * ‖z‖ * Real.exp (‖z‖ * (B + B)))).fun_add hG', ?_⟩
    --> ⊢ ∀ᶠ (n : ℕ) in atTop, (Continuous fun t => …) ∧ ∀ x ∈ centredCell e n, ‖tilt (dipoleKick (J' n σ s) d) (ℓ' n) z x - 1‖ ≤ 2 * ‖z‖ * rexp (‖z‖ * (B + B)) * G x + G' x
    filter_upwards [hJ.torus, hB, hle, hle'] with n hJ hB hle hle'
    --> n : ℕ;  hJ : IsTorusJastrow e n (J' n);  hB : IsTorusSmooth e n (ℓ' n) ∧ ∀ (x : Space), ‖ℓ' n x‖ ≤ B
    --> hle : Continuous (ℓ' n) ∧ ∀ x ∈ centredCell e n, ‖ℓ' n x‖ ≤ G x
    --> hle' : (Continuous fun z => dipoleKick (J' n σ s) d z - 1) ∧ ∀ x ∈ centredCell e n, ‖dipoleKick (J' n σ s) d x - 1‖ ≤ G' x
    exact ⟨((isTorusField_tilt hJ hB.1 σ d z).1.comp' (.prodMk_left s)).fun_sub continuous_const,
      fun t ht => (norm_tilt_sub_one_le hB.2 le_rfl _ d t).trans
        (add_le_add (mul_le_mul_of_nonneg_left (hle.2 t ht) (by positivity)) (hle'.2 t ht))⟩
  refine ((hK.tendsto_spinMoment (h σ) σ ![d.1] ![d.2]).mul
    (hK.tendsto_spinMoment (h !σ) (!σ) ![] ![])).congr' ?_
  --> ⊢ (fun x => spinMoment e x (K x) σ (tilt (dipoleKick (J' x σ σ) d) (ℓ' x) z) ![d.1] ![d.2] * spinMoment e x (K x) (!σ) (tilt (dipoleKick (J' x σ !σ) d) (ℓ' x) z) ![] ![]) =ᶠ[atTop] fun n => …
  filter_upwards [hK.1, hJ.torus, hB] with n hK hJ hB
  --> n : ℕ;  hK : IsFilling e n (K n);  hJ : IsTorusJastrow e n (J' n)
  --> hB : IsTorusSmooth e n (ℓ' n) ∧ ∀ (x : Space), ‖ℓ' n x‖ ≤ B
  --> ⊢ spinMoment e n (K n) σ (tilt (dipoleKick (J' n σ σ) d) (ℓ' n) z) ![d.1] ![d.2] * spinMoment e n (K n) (!σ) (tilt (dipoleKick (J' n σ !σ) d) (ℓ' n) z) ![] ![] = …
  have h := (hK.torusMoment_eq_mul (isTorusField_tilt hJ hB.1 σ d z) σ.not_ne_self).1 _
    ![d.1] ![d.2]
  --> h : torusMoment e n (K n) (fun x => tilt (dipoleKick (J' n σ x.2) d) (ℓ' n) z x.1) ((fun x => (x, σ)) ∘ ![d.1]) ((fun x => (x, σ)) ∘ ![d.2]) = spinMoment e n (K n) σ (fun r => tilt (dipoleKick (J' n σ (r, σ).2) d) (ℓ' n) z (r, σ).1) ![d.1] ![d.2] * spinMoment e n (K n) (!σ) (fun r => tilt (dipoleKick (J' n σ (r, !σ).2) d) (ℓ' n) z (r, !σ).1) ![] ![]
  simp only [← FinVec.map_eq] at h
  --> h : torusMoment e n (K n) … (FinVec.map (fun x => (x, σ)) ![d.1]) (FinVec.map (fun x => (x, σ)) ![d.2]) = spinMoment e n (K n) σ (fun r => tilt (dipoleKick (J' n σ σ) d) (ℓ' n) z r) ![d.1] ![d.2] * spinMoment e n (K n) (!σ) (fun r => tilt (dipoleKick (J' n σ !σ) d) (ℓ' n) z r) ![] ![]
  exact h.symm

include hC

/-- The moments of the feedback converge boundedly. -/
theorem tendsto_torusFieldMoment (hs : IsSchwartz ℓ) (j : ℕ) :
    let Γ (n) := torusFieldMoment e n (K n) (J' n) (C' n) σ j (ℓ' n)
    (∃ B, ∀ᶠ n in atTop, Continuous (Γ n) ∧ ∀ d, ‖Γ n d‖ ≤ B) ∧
    ∀ d, Tendsto (Γ · d) atTop (𝓝 (fieldMoment kF J C σ j ℓ d)) := by
  obtain ⟨D, hD⟩ := exists_norm_torusMoment_tilt_le hK hJ hℓ σ
  --> D : ℝ
  --> hD : ∀ᶠ (n : ℕ) in atTop, ∀ (d : Dipole) (θ : ℝ), ‖torusMoment e n (K n) (fun x => tilt (dipoleKick (J' n σ x.2) d) (ℓ' n) (cis θ) x.1) ![(d.1, σ)] ![(d.2, σ)]‖ ≤ D
  obtain ⟨⟨A, hA⟩, B, hB⟩ := And.intro hC.bounded hℓ.bounded
  -- Moments are Cauchy integrals of the generating function, which converges boundedly.
  --> A : ℝ
  --> hA : ∀ᶠ (n : ℕ) in atTop, (IsTorusSmooth e n fun x2 => ↑(C' n x2)) ∧ ∀ (x : Space), ‖↑(C' n x)‖ ≤ A
  --> B : ℝ;  hB : ∀ᶠ (n : ℕ) in atTop, IsTorusSmooth e n (ℓ' n) ∧ ∀ (x : Space), ‖ℓ' n x‖ ≤ B
  let F (n d θ) := Real.exp (-noise (C' n) d d / 2) * (exp (cis θ * (ℓ' n d.1 + conj (ℓ' n d.2))) *
    torusMoment e n (K n) (fun x => tilt (dipoleKick (J' n σ x.2) d) (ℓ' n) (cis θ) x.1)
      ![(d.1, σ)] ![(d.2, σ)])
  have hF : ∀ᶠ n in atTop, (Continuous fun p : Dipole × ℝ => F n p.1 p.2) ∧
      ∀ d θ, ‖F n d θ‖ ≤ Real.exp (4 * A / 2) * (Real.exp (1 * (B + B)) * D) := by
    filter_upwards [hK.1, hJ.torus, hA, hB, hD] with n hK hJ ⟨hC, hA⟩ ⟨hℓ, hB⟩ hD
    --> n : ℕ;  hK : IsFilling e n (K n);  hJ : IsTorusJastrow e n (J' n)
    --> hC : IsTorusSmooth e n fun x2 => ↑(C' n x2);  hA : ∀ (x : Space), ‖↑(C' n x)‖ ≤ A
    --> hℓ : IsTorusSmooth e n (ℓ' n);  hB : ∀ (x : Space), ‖ℓ' n x‖ ≤ B
    --> hD : ∀ (d : Dipole) (θ : ℝ), ‖torusMoment e n (K n) (fun x => tilt (dipoleKick (J' n σ x.2) d) (ℓ' n) (cis θ) x.1) ![(d.1, σ)] ![(d.2, σ)]‖ ≤ D
    have : Continuous (C' n) := Complex.continuous_re.comp hC.continuous
    have := hℓ.continuous
    --> this : Continuous (ℓ' n)
    refine ⟨.fun_mul (by unfold noise; /-> ⊢ Continuous fun p => ↑(rexp (-(C' n (p.1.1 - p.1.1) - C' n (p.1.1 - p.1.2) - C' n (p.1.2 - p.1.1) + C' n (p.1.2 - p.1.2)) / 2)) -/ fun_prop)
      (.fun_mul (by fun_prop) (hK.continuous_torusMoment
        (((hJ.continuous_spinKick σ).comp₂ continuous_fst.fst continuous_snd).fun_mul (by fun_prop))
        (by fun_prop) (by fun_prop))), fun d θ => ?_⟩
    --> d : Dipole;  θ : ℝ
    exact norm_mul_le_of_le
      (noise_bounds (fun r => (Complex.abs_re_le_norm _).trans (hA r)) d d).2.2
      (norm_mul_le_of_le ((Complex.norm_exp_le_exp_norm _).trans
        (Real.exp_le_exp.2 (norm_mul_le_of_le (norm_cis θ).le
          (norm_add_le_of_le (hB _) ((Complex.norm_conj _).trans_le (hB _)))))) (hD d θ))
  -- Both the bound and the limit pass to the mean over the circle.
  refine ⟨⟨_, hF.mono fun n h => ⟨(cauchyWeight j).continuous_avg (F := F n) h.1 h.2,
    fun d => Weight.norm_avg_le _ (h.2 d)⟩⟩, fun d => ?_⟩
  --> d : Dipole  ⊢ Tendsto (fun x => (fun n => …) x d) atTop (𝓝 (fieldMoment kF J C σ j ℓ d))
  rw [fieldMoment, ← avg_cauchyWeight (differentiable_generator hJ.1 hs σ d),
    ← Weight.avg_const_mul]
  --> ⊢ Tendsto … atTop (𝓝 ((cauchyWeight j).avg fun s => ↑(rexp (-noise C d d / 2)) * generator kF J σ ℓ d (cis s)))
  exact Weight.tendsto_avg (F := (F · d)) _
    (hF.mono fun _ h => ⟨(h.1.comp' (.prodMk_right d)).measurable, h.2 d⟩) fun θ =>
      ((hC.tendsto_noise d d).neg.div_const 2).rexp.ofReal.mul
        ((((hℓ.tendsto _).add (hℓ.tendsto _).star).const_mul _).cexp.mul
          (tendsto_torusMoment_tilt hK hJ hℓ σ d _))

/-- Each term of the feedback's kinetic energy has its thermodynamic limit. -/
theorem tendsto_sandwich (hs : IsSchwartz ℓ) {j : ℕ} {c : ℂ} {u w : Space → ℂ} (hu : IsSchwartz u)
    (hw : IsSchwartz w) :
    Tendsto (fun n => sandwich c u w (torusFieldMoment e n (K n) (J' n) (C' n) σ j (ℓ' n))) atTop
      (𝓝 (sandwich c u w (fieldMoment kF J C σ j ℓ))) := by
  obtain ⟨⟨B, hB⟩, hlim⟩ := tendsto_torusFieldMoment hK hJ hC hℓ σ hs j
  --> hlim : ∀ (d : Dipole), Tendsto (fun x => (fun n => torusFieldMoment e n (K n) (J' n) (C' n) σ j (ℓ' n)) x d) atTop (𝓝 (fieldMoment kF J C σ j ℓ d))
  --> B : ℝ
  --> hB : ∀ᶠ (n : ℕ) in atTop, Continuous ((fun n => torusFieldMoment e n (K n) (J' n) (C' n) σ j (ℓ' n)) n) ∧ ∀ (d : Dipole), ‖(fun n => torusFieldMoment e n (K n) (J' n) (C' n) σ j (ℓ' n)) n d‖ ≤ B
  let U : Weight Space := ⟨volume, u, hu.integrable⟩
  exact Weight.tendsto_avg ⟨volume, _, hw.conjugate.integrable⟩
    (hB.mono fun n h =>
      ⟨((h.1.measurable.comp (measurable_const.prodMk measurable_neg)).const_mul c).add
          (measurable_avg U (h.1.measurable.comp (measurable_snd.neg.prodMk measurable_fst.neg))),
        fun _ =>
          norm_add_le_of_le (norm_mul_le_of_le le_rfl (h.2 _)) (U.norm_avg_le fun _ => h.2 _)⟩)
    fun t => ((hlim _).const_mul c).add (U.tendsto_avg
      (hB.mono fun n h =>
        ⟨h.1.measurable.comp (measurable_neg.prodMk measurable_const), fun _ => h.2 _⟩)
      fun _ => hlim _)

end Limit

/-- Any two seas belong to some gas, even if that of spin down is empty. -/
theorem exists_isPolarisation (up : 0 < kF true) (down : 0 ≤ kF false) :
    ∃ e M, IsPolarisation e M kF := by
  let x := kF true ^ 3 / (kF true ^ 3 + kF false ^ 3)
  have le : x ≤ 1 := div_le_one_of_le₀ (by simp [down]) (by positivity)
  have h : HasFraction (fun n => ⌊x * n ^ 3⌋₊) x :=
    ⟨fun n => Nat.floor_le_of_le (by grw [le]; /-> n : ℕ  ⊢ 1 * ↑n ^ 3 ≤ ↑(n ^ 3) -/ simp),
      (tendsto_nat_floor_mul_div_atTop (by positivity)).comp
        ((tendsto_pow_atTop three_ne_zero).comp tendsto_natCast_atTop_atTop)⟩
  obtain ⟨e, volume⟩ : ∃ e, cellVolume e = |6 * π ^ 2 / (kF true ^ 3 + kF false ^ 3)| :=
    ⟨![!₂[6 * π ^ 2 / (kF true ^ 3 + kF false ^ 3), 0, 0], !₂[0, 1, 0], !₂[0, 0, 1]],
      by simp [cellVolume, Matrix.det_fin_three]⟩
  rw [abs_of_pos (by positivity)] at volume
  --> volume : cellVolume e = 6 * π ^ 2 / (kF true ^ 3 + kF false ^ 3)
  exact ⟨e, _, h.isPolarisation (volume.trans_gt (by positivity)) fun σ => by
    --> σ : Bool  ⊢ kF σ ^ 3 = (6 * π ^ 2 * bif σ then x else 1 - x) / cellVolume e
    cases σ <;> simp only [volume, x, cond] <;> field⟩

/-- The connected density matrix is measurable, bounded, and integrable in the separation. -/
theorem exists_isClustered_metered (up : 0 < kF true) (down : 0 ≤ kF false)
    (hJ : IsJastrow J) (hC : IsEvenSchwartz (C ·)) (σ τ : Bool) :
    ∃ B, IsClustered volume B (meteredConnected kF J C σ τ) := by
  obtain ⟨e, M, hM⟩ := exists_isPolarisation up down
  --> e : Fin 3 → Space;  M : Bool → ℕ → ℕ;  hM : IsPolarisation e M kF
  obtain ⟨K, hK⟩ := hM.exists_seas
  --> K : ℕ → Bool → Finset (Fin 3 → ℤ)
  --> hK : ∀ᶠ (n : ℕ) in atTop, ∀ (s : Bool), IsFermiSea (⇑(torusMomentum e n)) (K n s) ∧ (K n s).card = M s n
  obtain ⟨J', hJ'⟩ := hJ.exists_sequence hM.1
  --> J' : ℕ → Bool → Bool → Space → ℝ;  hJ' : IsJastrowSequence e J' J
  obtain ⟨S, hS, h⟩ := exists_symmetric (eventually_torusTendsto hM.1 hC.1)
  --> S : ℕ → Finset (Fin 3 → ℤ);  hS : ∀ (n : ℕ) (j : Fin 3 → ℤ), j ∈ S n ↔ -j ∈ S n
  --> h : TorusTendsto e (fun n => fourierSum e n (S n) fun x => ↑(C x)) fun x => ↑(C x)
  rw [← funext₂ fun n => hC.re_fourierSum (hS n)] at h
  --> h : TorusTendsto e (fun n b => ↑(fourierSum e n (S n) (fun x => ↑(C x)) b).re) fun x => ↑(C x)
  exact (isClusteredLimit_metered (hM.isSeaSequence hK) hJ' h).exists_isClustered hM.1 σ τ

/-- Meters on all large tori, which tend to the given one. -/
theorem IsMeter.exists_sequence (hm : IsMeter C L N) (he : 0 < cellVolume e) :
    ∃ (C' N' : ℕ → Space → ℝ) (L' : ℕ → Space → ℂ),
      (∀ᶠ n in atTop, ∃ (ι : Type) (_ : Fintype ι) (v : ι → _) (φ : _),
        IsTorusMeter e n (C' n) (L' n) (N' n) v φ) ∧
      Tendsto (fun n => noiseKinetic (C' n) (L' n) (N' n)) atTop (𝓝 (noiseKinetic C L N)) ∧
      TorusTendsto e (C' · ·) (C ·) ∧
      ∀ k, TorusTendsto e (fun n => slant k (L' n)) (slant k L) ∧
        TorusTendsto e (fun n t => slant k (L' n) (-t)) (fun t => slant k L (-t)) ∧
        TorusTendsto e
          (fun n t => slant k (slant k (L' n)) (-t)) fun t => slant k (slant k L) (-t) := by
  have ev {f} := eventually_torusTendsto (f := f) he
  --> ev : ∀ {f : Space → ℂ}, IsSchwartz f → ∀ᶠ (S : ℕ → Finset (Fin 3 → ℤ)) in atTop, TorusTendsto e (fun n => fourierSum e n (S n) f) f
  have hL := isSchwartz_slant hm.link.1
  --> hL : ∀ (k : Fin 3), IsSchwartz (slant k L)
  have second {f} (hf : IsEvenSchwartz f) :=
    eventually_all.2 fun k => ev (isSchwartz_slant (isSchwartz_slant hf.1 k) k)
  --> second : ∀ {f : Space → ℂ}, IsEvenSchwartz f → ∀ᶠ (x : ℕ → Finset (Fin 3 → ℤ)) in atTop, ∀ (i : Fin 3), TorusTendsto e (fun n => fourierSum e n (x n) (slant i (slant i f))) (slant i (slant i f))
  obtain ⟨S, hS, ⟨h₁, h₂, h₃⟩, h⟩ := exists_symmetric <|
    ((second hm.kick).and ((second hm.feedback).and (second hm.link))).and <| (ev hm.kick.1).and <|
    eventually_all.2 fun k => (ev (hL k)).and <|
      (ev (isSchwartz_comp_neg (hL k))).and (ev (isSchwartz_comp_neg (isSchwartz_slant (hL k) k)))
  --> S : ℕ → Finset (Fin 3 → ℤ);  hS : ∀ (n : ℕ) (j : Fin 3 → ℤ), j ∈ S n ↔ -j ∈ S n
  --> h : (TorusTendsto e (fun n => fourierSum e n (S n) fun x => ↑(C x)) fun x => ↑(C x)) ∧ ∀ (i : Fin 3), TorusTendsto e (fun n => fourierSum e n (S n) (slant i L)) (slant i L) ∧ (TorusTendsto e (fun n => fourierSum e n (S n) fun t => slant i L (-t)) fun t => slant i L (-t)) ∧ TorusTendsto e (fun n => fourierSum e n (S n) fun t => slant i (slant i L) (-t)) fun t => slant i (slant i L) (-t)
  --> h₁ : ∀ (i : Fin 3), TorusTendsto e (fun n => fourierSum e n (S n) (slant i (slant i fun x => ↑(C x)))) (slant i (slant i fun x => ↑(C x)))
  --> h₂ : ∀ (i : Fin 3), TorusTendsto e (fun n => fourierSum e n (S n) (slant i (slant i fun x => ↑(N x)))) (slant i (slant i fun x => ↑(N x)))
  --> h₃ : ∀ (i : Fin 3), TorusTendsto e (fun n => fourierSum e n (S n) (slant i (slant i L))) (slant i (slant i L))
  refine ⟨_, _, _,
    (eventually_gt_atTop 0).mono fun n hn => ⟨_, _, hm.exists_isTorusMeter he (hS n) hn⟩, ?_⟩
  simp only [noiseKinetic, hm.kick.re_fourierSum (hS _), hm.feedback.re_fourierSum (hS _),
    slant_fourierSum, isSchwartz_slant, hm.kick.1, hm.link.1, hm.feedback.1,
    fourierSum_comp_neg (hS _)]
  have re := Complex.continuous_re.tendsto
  --> re : ∀ (x : ℂ), Tendsto Complex.re (𝓝 x) (𝓝 x.re)  ⊢ (long)
  exact ⟨(tendsto_finsetSum _ fun k _ =>
    (((re _).comp ((h₁ k).tendsto 0)).add ((re _).comp ((h₂ k).tendsto 0))).add
      (((Complex.continuous_im.tendsto _).comp ((h₃ k).tendsto 0)).const_mul 2)).neg.div_const 2, h⟩

/-- **The metered sea gives an upper bound**, at any polarisation. The Fermi momenta and the state
are in units in which lengths are `c` times what they are in atomic units. -/
theorem not_isLowerBound_metered {M : Bool → ℕ → ℕ} (hc : 0 < c) (hM : IsPolarisation (c • e) M kF)
    (hJ : IsJastrow J) (hW : ∀ σ, IsMultiplier (W σ) (w σ)) (hm : IsMeter C L N)
    (hb : c ^ 2 * noiseKinetic C L N + cellVolume (c • e) *
      (c ^ 2 * (∑ s, kF s ^ 5 / (20 * π ^ 2) + kickedKinetic kF (fedBack J L) +
          feedbackKinetic kF J C L w) +
        c * meteredPotential kF J C W) < b) :
    ¬IsLowerBound e (M true) b := by
  -- Put the phase, the meter and the seas on each torus.
  obtain ⟨J', hJ'⟩ := hJ.exists_sequence hM.1
  --> J' : ℕ → Bool → Bool → Space → ℝ;  hJ' : IsJastrowSequence (c • e) J' J
  obtain ⟨C', N', L', htorus, hnoise, hC, hL⟩ := hm.exists_sequence hM.1
  --> C' N' : ℕ → Space → ℝ;  L' : ℕ → Space → ℂ
  --> htorus : ∀ᶠ (n : ℕ) in atTop, ∃ ι x v φ, IsTorusMeter (c • e) n (C' n) (L' n) (N' n) v φ
  --> hnoise : Tendsto (fun n => noiseKinetic (C' n) (L' n) (N' n)) atTop (𝓝 (noiseKinetic C L N))
  --> hC : TorusTendsto (c • e) (fun x1 x2 => ↑(C' x1 x2)) fun x => ↑(C x)
  --> hL : ∀ (k : Fin 3), TorusTendsto (c • e) (fun n => slant k (L' n)) (slant k L) ∧ (TorusTendsto (c • e) (fun n t => slant k (L' n) (-t)) fun t => slant k L (-t)) ∧ TorusTendsto (c • e) (fun n t => slant k (slant k (L' n)) (-t)) fun t => slant k (slant k L) (-t)
  obtain ⟨K, t, hK, ht, hstate⟩ := hM.exists_torusKinetic_le <|
    isForceSequence_fedBack hJ'.isForceSequence hm.link
      ((hJ'.torus.and htorus).mono
        fun _ ⟨hJ, _, _, _, _, h⟩ => ⟨h.isTorusJastrow_fedBack hJ, h.link.isTorusSmooth.1⟩)
      (hL · |>.1)
  -- The last part of the kinetic energy converges too.
  --> K : ℕ → Bool → Finset (Fin 3 → ℤ);  t : ℕ → ℝ;  hK : IsSeaSequence (c • e) kF K
  --> ht : Tendsto t atTop (𝓝 (cellVolume (c • e) * (∑ s, kF s ^ 5 / (20 * π ^ 2) + kickedKinetic kF (fedBack J L))))
  --> hstate : ∀ᶠ (n : ℕ) in atTop, (K n true).card = M true n ∧ ∃ N q, torusKinetic (c • e) n (kicked (fedBack (J' n) (L' n)) (seaState (c • e) n q)) ≤ t n
  have hfeed : Tendsto (fun n => torusFeedback (c • e) n (K n) (J' n) (C' n) (L' n) w) atTop
      (𝓝 (feedbackKinetic kF J C L w)) := by
    refine tendsto_finsetSum _ fun σ _ =>
      tendsto_finsetSum _ fun k _ => (Complex.continuous_re.tendsto _).comp ?_
    --> σ : Bool;  x✝¹ : σ ∈ Finset.univ;  k : Fin 3;  x✝ : k ∈ Finset.univ  ⊢ (long)
    have hw := (hW σ).schwartz
    --> hw : IsSchwartz (w σ)  ⊢ (long)
    have hs := isSchwartz_slant hm.link.1 k
    --> hs : IsSchwartz (slant k L)  ⊢ (long)
    have h {j u} := tendsto_sandwich hK hJ' hC (hL k).2.1 σ (isSchwartz_comp_neg hs) (j := j)
      (c := 2) (w := u) hw
    --> h : ∀ {j : ℕ} {u : Space → ℂ}, IsSchwartz u → Tendsto (fun n => sandwich 2 (w σ) u (torusFieldMoment (c • e) n (K n) (J' n) (C' n) σ j fun t => slant k (L' n) (-t))) atTop (𝓝 (sandwich 2 (w σ) u (fieldMoment kF J C σ j fun t => slant k L (-t))))
    --> ⊢ (long)
    exact ((h hw).div_const 2).add (((h (isSchwartz_slant hw k)).add (tendsto_sandwich hK hJ' hC
      (hL k).2.2 σ (isSchwartz_comp_neg (isSchwartz_slant hs k)) .zero hw)).const_mul I)
  -- So we have periodic states whose kinetic energies and pair densities converge.
  refine (isClusteredLimit_metered hK hJ' hC).not_isLowerBound (W := W) hc hM.1
    ((ht.add hnoise).add (hfeed.const_mul (cellVolume (c • e)))) ?_
    (hb.trans_eq' (by rw [meteredPotential]; ring))
  --> ⊢ ∀ᶠ (n : ℕ) in atTop, HasPeriodicState (c • e) n (M true n) (t n + noiseKinetic (C' n) (L' n) (N' n) + cellVolume (c • e) * torusFeedback (c • e) n (K n) (J' n) (C' n) (L' n) w) (smearedHole (c • e) W (torusMetered (c • e) n (K n) (J' n) (C' n)))
  filter_upwards [hK.1, hJ'.torus, hstate, htorus] with n hK hJ ⟨hcard, _, q, ht⟩ ⟨_, _, _, _, h⟩
  --> n : ℕ;  hK : IsFilling (c • e) n (K n);  hJ : IsTorusJastrow (c • e) n (J' n)
  --> hcard : (K n true).card = M true n;  w✝⁴ : ℕ;  q : Fin (w✝⁴ + 2) ≃ (s : Bool) × ↥(K n s)
  --> ht : torusKinetic (c • e) n (kicked (fedBack (J' n) (L' n)) (seaState (c • e) n q)) ≤ t n;  w✝³ : Type
  --> w✝² : Fintype w✝³;  w✝¹ : w✝³ → Space → ℂ;  w✝ : w✝³ → Space → ℝ
  --> h : IsTorusMeter (c • e) n (C' n) (L' n) (N' n) w✝¹ w✝
  exact hcard ▸ h.hasPeriodicState hJ hK q hW ht

-- Left out here: 47 repetitive declarations (integral_bessel_mul, integral_sonine, hat_partial_wave, …, pairing).
end Jellium.Meter
end Jellium.Upper.Meter.Energy
section Jellium.Upper.Dipoles.Basic
open MeasureTheory Finset Real Jellium.Kick Jellium.Math
open scoped Shortcuts RealInnerProductSpace
namespace Jellium.Dipoles

/-- The hole at `y`. It is normalised in the larger sea, and vanishes in an empty one. -/
noncomputable def freeHole (kF : ℝ) (y : Space) : Orbital :=
  ((√(fermiKernel 1 0))⁻¹ : ℂ) • fermiVec kF y

/-- The entry `G(x, y)` of `T[u]⁻¹` between the holes at `x` and `y`. Times the determinant and the
larger sea's density, it gives the one-body density matrix. -/
noncomputable def green (kF : ℝ) (u : Space → ℂ) (x y : Space) : ℂ :=
  pairing (freeHole kF x) (seaInverse kF u (freeHole kF y))

/-- The entry between the ends of a dipole, in its own field. -/
noncomputable def ownEntry (kF : ℝ) (J : ℕ → Space → ℝ) (A : Dipole) : ℂ :=
  green kF (dipoleKick (J 0) A) A.1 A.2

end Jellium.Dipoles

end Jellium.Upper.Dipoles.Basic

section Jellium.Upper.Kick.Dilation

/-!
# Seas of different sizes

Every Fermi sea is a dilated copy of that with the Fermi momentum 1. In a polarised gas we give this
momentum to the larger sea, so that most bounds for it also hold in the smaller one.
-/

open MeasureTheory Real
open scoped Shortcuts

namespace Jellium.Kick

variable {kF c : ℝ}

theorem integral_dilate (hc : 0 < c) {E : Type} [NormedAddCommGroup E] [NormedSpace ℝ E]
    (f : Space → E) : ∫ x, f x = ∫ x, c ^ 3 • f (c • x) := by
  simp [integral_smul, Measure.integral_comp_smul, abs_of_pos hc, hc.ne']

/-- The density matrix of any sea, even an empty one. -/
theorem fermiKernel_dilate (hk : 0 ≤ kF) (r : Space) :
    fermiKernel kF r = kF ^ 3 * fermiKernel 1 (kF • r) := by
  obtain rfl | hk := hk.eq_or_lt
  --> hk : 0 ≤ 0  ⊢ fermiKernel 0 r = 0 ^ 3 * fermiKernel 1 (0 • r)
  · simp [fermiKernel, freeDensityMatrix]
  --> hk : 0 < kF
  have h := Measure.setIntegral_comp_smul_of_pos volume
    (fun k : Space => Complex.exp (inner ℝ k r * Complex.I)) (Metric.ball 0 1) hk
  --> h : ∫ (x : Space) in Metric.ball 0 1, Complex.exp (↑(inner ℝ (kF • x) r) * Complex.I) = (kF ^ Module.finrank ℝ Space)⁻¹ • ∫ (x : Space) in kF • Metric.ball 0 1, Complex.exp (↑(inner ℝ x r) * Complex.I)
  simp only [smul_unitBall_of_pos hk, real_inner_smul_left, finrank_euclideanSpace_fin] at h
  --> h : ∫ (x : Space) in Metric.ball 0 1, Complex.exp (↑(kF * inner ℝ x r) * Complex.I) = (kF ^ 3)⁻¹ • ∫ (x : Space) in Metric.ball 0 kF, …
  simp only [fermiKernel, freeDensityMatrix, real_inner_smul_right, h, Complex.smul_re, smul_eq_mul]
  --> ⊢ ((2 * π) ^ 3)⁻¹ * (∫ (k : Space) in Metric.ball 0 kF, Complex.exp (↑(inner ℝ k r) * Complex.I)).re = kF ^ 3 * (((2 * π) ^ 3)⁻¹ * ((kF ^ 3)⁻¹ * (∫ (x : Space) in Metric.ball 0 kF, Complex.exp (↑(inner ℝ x r) * Complex.I)).re))
  field

/-- `kF` can be the Fermi momentum of a sea, in units of that of the larger one. -/
class IsFermi (kF : ℝ) : Prop where
  nonneg : 0 ≤ kF
  le_one : kF ≤ 1

instance : IsFermi 1 := ⟨zero_le_one, le_rfl⟩

variable [h : IsFermi kF]

theorem fermiKernel_zero_eq_mul : fermiKernel kF 0 = kF ^ 3 * fermiKernel 1 0 := by
  rw [fermiKernel_dilate h.nonneg, smul_zero]

theorem fermiKernel_zero_le : fermiKernel kF 0 ≤ fermiKernel 1 0 :=
  fermiKernel_zero_eq_mul.trans_le
    (mul_le_of_le_one_left fermiKernel_zero_nonneg (pow_le_one₀ h.nonneg h.le_one))

theorem norm_fermiVec_le (y : Space) : ‖fermiVec kF y‖ ≤ √(fermiKernel 1 0) :=
  le_sqrt_of_sq_le ((norm_fermiVec_sq kF y).trans_le fermiKernel_zero_le)

end Jellium.Kick

end Jellium.Upper.Kick.Dilation

section Jellium.Upper.Dipoles.Seas

/-!
# The two seas, and the spins of dipoles

Each dipole sees *its own* sea, which it kicks with `J 0`, and the other one, which it kicks with
`J 1`. We describe its spin by their Fermi momenta `kF 0` and `kF 1`. A second dipole has the
*relative spin* `τ`, which is 0 if it is parallel to the first, and 1 if it is opposite. Its own sea
is then `kF τ`. In files where `kF` is a single sea, the two are called `seas 0` and `seas 1`.
-/

open Real Jellium.Kick
open scoped Shortcuts

namespace Jellium.Kick

/-- The Fermi momentum of a sea, in units of that of the larger one. -/
structure Fermi where
  /-- Its value. -/
  val : ℝ
  isFermi : IsFermi val

attribute [coe] Fermi.val
attribute [instance] Fermi.isFermi

instance : Coe Fermi ℝ := ⟨Fermi.val⟩

namespace Fermi

variable {kF kF' : Fermi}

/-- The larger sea. -/
abbrev one : Fermi := ⟨1, inferInstance⟩

theorem ext (h : (kF : ℝ) = kF') : kF = kF' := by cases kF; cases kF'; /-> val✝¹ : ℝ;  isFermi✝¹ : IsFermi val✝¹;  val✝ : ℝ;  isFermi✝ : IsFermi val✝;  h : ↑{ val := val✝¹, isFermi := isFermi✝¹ } = ↑{ val := val✝, isFermi := isFermi✝ }  ⊢ { val := val✝¹, isFermi := isFermi✝¹ } = { val := val✝, isFermi := isFermi✝ } -/ congr

theorem nonneg (kF : Fermi) : (0 : ℝ) ≤ kF := IsFermi.nonneg

theorem le_one (kF : Fermi) : (kF : ℝ) ≤ 1 := IsFermi.le_one

theorem pos (kF : Fermi) [h : NeZero (kF : ℝ)] : (0 : ℝ) < kF := kF.nonneg.lt_of_ne' h.out

/-- An empty sea has no holes. -/
theorem fermiVec_eq_zero (h : (kF : ℝ) = 0) (y : Space) : fermiVec kF y = 0 := by
  simpa [h, fermiKernel_zero] using norm_fermiVec_sq kF y

end Fermi

/-- No electron can be taken from an empty sea. -/
theorem seaMoment_empty (u : Space → ℂ) {k : ℕ} (x y : Fin (k + 1) → Space) :
    seaMoment 0 u x y = 0 := by
  have none : ∀ y, fermiVec 0 y = 0 := Fermi.fermiVec_eq_zero (kF := ⟨0, le_rfl, zero_le_one⟩) rfl
  simp [seaMoment, Math.frameMoment, Math.minorDet, none, Math.ketBra]

end Jellium.Kick

namespace Jellium.Dipoles

variable {kF kF' : ℕ → Fermi} {τ : ℕ}

/-- Two dipoles that see the seas `kF` and `kF'` can have the relative spin `τ`. -/
structure RelativeSpin (kF kF' : ℕ → Fermi) (τ : ℕ) : Prop where
  lt : τ < 2
  own : kF' 0 = kF τ
  other : kF' 1 = kF (1 - τ)

theorem RelativeSpin.symm : RelativeSpin kF kF' τ → RelativeSpin kF' kF τ := by
  rintro ⟨lt, own, other⟩
  --> lt : τ < 2;  own : kF' 0 = kF τ;  other : kF' 1 = kF (1 - τ)
  interval_cases τ
  --> lt : 0 < 2;  own : kF' 0 = kF 0;  other : kF' 1 = kF (1 - 0)  ⊢ RelativeSpin kF' kF 0
  exacts [⟨lt, own.symm, other.symm⟩, ⟨lt, other.symm, own.symm⟩]

/-- The Fermi momenta of the two spins, if a dipole of spin up sees the seas `kF`. -/
abbrev upAndDown (kF : ℕ → Fermi) (σ : Bool) : ℝ := kF (if σ then 0 else 1)

end Jellium.Dipoles

end Jellium.Upper.Dipoles.Seas

section Jellium.Upper.Kick.Axial

/-!
# Zernike orbitals about an axis

In polar coordinates, a pair of Zernike orbitals of the same order is a polynomial in the cosine.

The *order* `m` is the angular momentum about the `z` axis, which a kick with its centres on that
axis conserves. So the entries of such a kick are integrals over a radius `r` and a cosine `c`. We
bound the degree of that polynomial, and its growth off the real axis, as Gauss's rule needs them.
-/

open MeasureTheory Finset Real Jellium.Math
open Complex (I)
open scoped Shortcuts ComplexConjugate

namespace Jellium.Kick

variable {r c η : ℝ} {L m l l' : ℕ}

/-! ### Pairs of Zernike orbitals -/

/-- The radial factor of the Zernike orbitals of degree `n`, written without a division by `r`. -/
noncomputable def zernikeRadial (n : ℕ) (r : ℝ) : ℝ :=
  √(2 * (2 * n + 3) / π) / (2 * n + 3) * (bessel n r + bessel (n + 2) r)

theorem zernikeRadial_eq (n : ℕ) (hr : 0 < r) :
    zernikeRadial n r = √(2 * (2 * n + 3) / π) * bessel (n + 1) r / r := by
  rw [zernikeRadial, eq_div_iff hr.ne', mul_assoc, mul_comm _ r, bessel_recurrence]
  --> ⊢ √(2 * (2 * ↑n + 3) / π) / (2 * ↑n + 3) * ((2 * ↑n + 3) * bessel (n + 1) r) = …
  field

/-- The product of the harmonics `l` and `l'` of order `±m`, one of them conjugated. -/
noncomputable def angularPair (m l l' : ℕ) (c : ℝ) : ℝ :=
  (1 - c ^ 2) ^ m * gegenbauer m (l - m) c 1 * gegenbauer m (l' - m) c 1 /
    (√(gegenbauerNorm m (l - m)) * √(gegenbauerNorm m (l' - m)) * (2 * π))

theorem angularPair_eq (hc : c ∈ Set.Icc (-1) 1) :
    angularPair m l l' c = assocLegendre l m c * assocLegendre l' m c / (2 * π) := by
  rw [angularPair, ← sq_sqrt_one_sub_sq hc, assocLegendre, assocLegendre]
  --> ⊢ (√(1 - c ^ 2) ^ 2) ^ m * gegenbauer m (l - m) c 1 * gegenbauer m (l' - m) c 1 / (√(gegenbauerNorm m (l - m)) * √(gegenbauerNorm m (l' - m)) * (2 * π)) = √(1 - c ^ 2) ^ m * gegenbauer m (l - m) c 1 / √(gegenbauerNorm m (l - m)) * (√(1 - c ^ 2) ^ m * gegenbauer m (l' - m) c 1 / √(gegenbauerNorm m (l' - m))) / (2 * π)
  ring

open Polynomial in
/-- A product of two harmonics of the same order is a polynomial in `cos θ`. -/
theorem exists_angularPair_polynomial (h : l ∈ Ico m L) (h' : l' ∈ Ico m L) :
    ∃ p : ℝ[X], p.natDegree < 2 * L ∧ ∀ c, p.eval c = angularPair m l l' c := by
  obtain ⟨p, hp, ep⟩ := exists_gegenbauer_polynomial m (l - m)
  --> p : ℝ[X];  hp : p.natDegree ≤ l - m;  ep : ∀ (c : ℝ), eval c p = gegenbauer m (l - m) c 1
  obtain ⟨q, hq, eq⟩ := exists_gegenbauer_polynomial m (l' - m)
  --> q : ℝ[X];  hq : q.natDegree ≤ l' - m;  eq : ∀ (c : ℝ), eval c q = gegenbauer m (l' - m) c 1
  simp only [angularPair, div_eq_inv_mul, mem_Ico] at h h' ⊢
  --> h : m ≤ l ∧ l < L;  h' : m ≤ l' ∧ l' < L
  --> ⊢ ∃ p, p.natDegree < 2 * L ∧ ∀ (c : ℝ), eval c p = (√(gegenbauerNorm m (l - m)) * √(gegenbauerNorm m (l' - m)) * (2 * π))⁻¹ * ((1 - c ^ 2) ^ m * gegenbauer m (l - m) c 1 * gegenbauer m (l' - m) c 1)
  generalize (_ * (2 * π))⁻¹ = a
  --> a : ℝ  ⊢ ∃ p, p.natDegree < 2 * L ∧ ∀ (c : ℝ), eval c p = a * …
  refine ⟨a • ((1 - X ^ 2) ^ m * p * q), ?_, by simp [ep, eq]⟩
  --> ⊢ (a • ((1 - X ^ 2) ^ m * p * q)).natDegree < 2 * L
  grw [natDegree_smul_le, natDegree_mul_le, natDegree_mul_le,
    natDegree_pow_le_of_le (m := 2) _ (by compute_degree)]
  --> ⊢ m * 2 + p.natDegree + q.natDegree < 2 * L
  omega

/-- The growth of a product of two harmonics in a Bernstein ellipse. -/
theorem extends_angularPair (h : l ∈ Ico m L) (h' : l' ∈ Ico m L) (hη : 0 ≤ η) :
    Extends η (angularPair m l l' ·) (L * exp (2 * L * η)) := by
  obtain ⟨p, hp, e⟩ := exists_angularPair_polynomial h h'
  --> p : Polynomial ℝ;  hp : p.natDegree < 2 * L
  --> e : ∀ (c : ℝ), Polynomial.eval c p = angularPair m l l' c
  refine ((Extends.polynomial (M := L) hp.le hη fun c hc => ?_).mono (by simp)).congr (by simp [e])
  -- By the addition theorem, each harmonic is bounded on the real interval.
  --> c : ℝ;  hc : c ∈ Set.Icc (-1) 1  ⊢ |Polynomial.eval c p| ≤ ↑L
  have key {l} (h : l ∈ Ico m L) : assocLegendre l m c ^ 2 ≤ L := by
    rw [mem_Ico] at h
    --> h : m ≤ l ∧ l < L
    have hx := norm_direction hc 0
    --> hx : ‖direction c 0‖ = 1
    have := sum_conj_solidY_mul l hx hx
    --> this : ∑ m ∈ Icc (-↑l) ↑l, (starRingEnd ℂ) (solidY l m (direction c 0)) * solidY l m (direction c 0) = ↑((2 * ↑l + 1) / (4 * π) * legendre l (inner ℝ (direction c 0) (direction c 0)))
    simp only [Complex.conj_mul', ← Complex.ofReal_pow, ← Complex.ofReal_sum, Complex.ofReal_inj,
      real_inner_self_eq_norm_sq, hx, one_pow, legendre, gegenbauer_one] at this
    --> this : ∑ i ∈ Icc (-↑l) ↑l, ‖solidY l i (direction c 0)‖ ^ 2 = (2 * ↑l + 1) / (4 * π) * 1
    replace := this ▸ single_le_sum (f := fun m => ‖solidY l m (direction c 0)‖ ^ 2)
      (fun _ _ => sq_nonneg _) (show (m : ℤ) ∈ Icc (-l : ℤ) l by simp [h.1])
    --> this : ‖solidY l (↑m) (direction c 0)‖ ^ 2 ≤ (2 * ↑l + 1) / (4 * π) * 1
    simp only [solidY_direction hc, Complex.ofReal_zero, mul_zero, Complex.exp_zero, mul_one,
      Complex.norm_real, norm_eq_abs, sq_abs, div_pow, sq_sqrt two_pi_pos.le,
      Int.natAbs_natCast] at this
    --> this : assocLegendre l m c ^ 2 / (2 * π) ≤ (2 * ↑l + 1) / (4 * π)
    field_simp at this
    --> this : assocLegendre l m c ^ 2 * 4 ≤ 2 * (2 * ↑l + 1)
    linarith [show (l + 1 : ℝ) ≤ L from mod_cast h.2]
  grw [e, angularPair_eq hc, abs_div, abs_of_pos two_pi_pos,
    div_le_self (abs_nonneg _) (by linarith [pi_gt_three]), abs_mul, abs_le_sqrt (key h),
    abs_le_sqrt (key h'), mul_self_sqrt L.cast_nonneg]

end Jellium.Kick

end Jellium.Upper.Kick.Axial

section Jellium.Upper.TwoSided.Setting

/-!
# Two dipoles in the kicked sea

The Coulomb energy of the kicked sea is an integral over two dipoles. Six variables matter:
two lengths, a distance and three angles. Its hard part is the `residual`. We solve the sea in the
field of one dipole of each length, in standard position. Everything about two dipoles is then
approximated by the `overlap`s of functions that move rigidly with them, and these by finite sums
of partial waves (`waveOverlap`).

The pair function is `J 0` for parallel spins and `J 1` for opposite ones, and the meter's noise has
the covariance `J 2`. `Dipoles/Seas` explains how we describe the spins, and `Numbering` how the
certificate counts them.

## The folder

`Main` adds the Coulomb energy (`Coulomb`) to the kinetic energy (the folders `Kinetic` and
`Exchange`). Both need the sea in the field of one dipole, which the folder `Sea` solves. The
Coulomb energy takes these steps.

* The move turns each dipole into a charge: `Charges`, `Haze`, `ChargeTables`.
* The integral over two lengths becomes a sum over a few *shells*: `Lengths`, `Knots`.
* `Media` splits off the exchange of one quantum. Like the terms in which a dipole is a point, it
  needs no grid, and is left to the folders `Coherent` and `Wake`.
* For the rest, the integral over the distance becomes a sum: `FlatTop`, `Distances`, `Restriction`,
  `Truncation`, `Zones`, `PairSums`. The folder `Angles` does the same for the angles.
* The errors of those sums need a priori bounds on the integrand: `Growth`, `Continued`, `Windowed`,
  `Kinship`, `Spreading`, `Long` and the folder `Bias`.
* At each node we expand in the bounces between the two kicks (`JointDet`, `Dipoles/Returns`), and
  keep a few modes of each (`Particles`, `Singular`). The folder `Overlaps` computes the overlaps
  that this needs, and `Meaning` identifies them. `Logarithm`, `Sketches`, `NodeBound` and
  `JobBound` evaluate the formulas, in the arithmetic of `Disc`, `Column` and `Sketch`.
-/

open MeasureTheory Finset Real Numerics Jellium.Kick Jellium.Math Jellium.Dipoles
open scoped Shortcuts RealInnerProductSpace

namespace Jellium.TwoSided

export Meter (damped meteredConnected)

/-! ### Placing a dipole -/

/-- Turn the `z` axis to `direction c φ`, and then move up by `r`. -/
noncomputable def place (r c φ : ℝ) : RigidMotion :=
  (polarRotation (arccos c) φ).toAffineIsometryEquiv.trans (.constVAdd ℝ Space (onAxis r))

theorem place_apply (r c φ : ℝ) (x : Space) :
    place r c φ x = onAxis r + polarRotation (arccos c) φ x := rfl

theorem place_linear (r c φ : ℝ) :
    (place r c φ).linearIsometryEquiv = polarRotation (arccos c) φ := rfl

/-! ### Overlaps -/

/-- A real function on sphere number `j` in momentum space, with the partial waves `u l j`. -/
noncomputable def wave (m t L : ℕ) (u : ℕ → ℕ → ℝ) (j : ℕ) (ω : Space) : ℝ :=
  ∑ l ∈ Ico m L, u l j * realY l m t ω

/-- The `overlap` in momentum space, by a rule with the radii `k j`. Its weights are in `U`, `V`. -/
noncomputable def waveOverlap (n : ℕ) (k : ℕ → ℝ) (g g' : RigidMotion) (U V : ℕ → Space → ℝ) : ℂ :=
  ∑ j ∈ range n, ∫ ω, cis (k j * ⟪g 0 - g' 0, ω⟫) *
    (U j (-g.linearIsometryEquiv.symm ω) * V j (g'.linearIsometryEquiv.symm ω) : ℝ) ∂sphereMeasure

/-! ### The correlation of two dipoles -/

section Spins

variable (kF : ℕ → Fermi) (J : ℕ → Space → ℝ) (τ : ℕ) (A B : Dipole)

/-- The covariance of the kicks of two dipoles, whose relative spin is `τ`. -/
noncomputable def coherent : ℂ :=
  letI joint (s t : ℕ) := seaDet (kF s) fun z => dipoleKick (J s) A z * dipoleKick (J t) B z
  letI apart (s t : ℕ) := seaDet (kF s) (dipoleKick (J s) A) * seaDet (kF s) (dipoleKick (J t) B)
  damped (J 2) A B (joint 0 τ * joint 1 (1 - τ)) (apart 0 τ * apart 1 (1 - τ))

/-- The connected density matrix of two dipoles, over the squared density of the larger sea. -/
noncomputable def spinConnected : ℂ :=
  meteredConnected (upAndDown kF) (bySpins J) (J 2) true (τ = 0) A B / (fermiKernel 1 0 ^ 2 : ℝ)

/-- The connected density matrix less its `coherent` part, which is a positive kernel and is better
bounded as such. -/
noncomputable def residual : ℂ :=
  spinConnected kF J τ A B - ownEntry (kF 0) J A * ownEntry (kF τ) J B * coherent kF J τ A B

end Spins

/-! ### What we need to know about one dipole -/

/-- `h` is a hole that is within `δ` of a multiple of the one at `y`. -/
def IsNear (kF : Fermi) (h : Orbital) (y : Space) (δ : ℝ) : Prop :=
  fermiProj kF h = h ∧ δ ≤ 1 / 4 ∧ ∃ α : ℂ, ‖α‖ ≤ 1 ∧ ‖h - α • freeHole kF y‖ ≤ δ

/-- The amplitude `Z` of `u` has norm at most `s`, and is within `η` of the local `Q ζ P`. The
diagonal of `Z - Q ζ P / 2` is within `ε` of `ρ`. -/
structure IsLocal (kF : Fermi) (u ζ ρ : Space → ℂ) (s S η n ε : ℝ) : Prop where
  weak : IsWeakKick kF u
  norm_le : ‖amplitude kF u‖ ≤ s
  square : HSLe (star (amplitude kF u) * amplitude kF u) S
  bounded : MemLp ζ ⊤
  integrable : Integrable ζ
  size : NormLe volume ζ n
  nonlocal : HSLe (amplitude kF u - excitation kF ζ) η
  diagonal : ∃ f, HasDiag kF (amplitude kF u - (2⁻¹ : ℂ) • excitation kF ζ) f ∧
    NormLe volume (fun t => f t - ρ t) ε

/-- Within `ε`, `hx` and `hy` are `T[u]⁻¹` of the holes at the ends of `A`, and `g` is the entry of
`T[u]⁻¹` between these. -/
structure AreDressed (kF : Fermi) (u : Space → ℂ) (A : Dipole) (hx hy : Orbital)
    (g δ ε : ℝ) : Prop where
  near : IsNear kF hx A.1 δ ∧ IsNear kF hy A.2 δ
  solve : ‖toeplitz kF u hx - freeHole kF A.1‖ ≤ ε ∧ ‖toeplitz kF u hy - freeHole kF A.2‖ ≤ ε
  entry : ‖pairing hx (mulOp u hy) - g‖ ≤ ε

end Jellium.TwoSided

end Jellium.Upper.TwoSided.Setting

section Jellium.Upper.Dipoles.Pairing

/-!
# The bilinear pairing, and rigid motions of orbitals

The projection on the sea is real, and kicks are multiplications. So all the operators `T[u]` are
symmetric for the bilinear `pairing`, although they aren't Hermitian. Rigid motions preserve the
pairing and the sea, so what we learn about a dipole in standard position holds wherever it is.

The pairing is `∫ v w`, with no conjugation, and the paper writes it as `vᵀ w`. Here `transport g`
is the action of a rigid motion.

## Main statements

* `pairing_toeplitz`: `T[u]` is symmetric.
* `pairing_transport_eq_overlap`: the pairing of two moved orbitals is an `overlap`, which the
  numerics can compute.
-/

open MeasureTheory Jellium.Kick Jellium.Math
open scoped Shortcuts ComplexConjugate ComplexInnerProductSpace

namespace Jellium.Dipoles

variable {kF : ℝ} {u f f' : Space → ℂ} (v w z : Orbital)

/-- The complex conjugate of an orbital. -/
noncomputable def bar : Orbital := (Orbital.exists_toFun_eq v.memLp.star).choose

theorem toFun_bar : (bar v).toFun =ᵐ[volume] fun x => conj (v.toFun x) :=
  (Orbital.exists_toFun_eq v.memLp.star).choose_spec

theorem bar_bar : bar (bar v) = v :=
  Orbital.ext (by filter_upwards [toFun_bar v, toFun_bar (bar v)] with x p q; simp [p, q])

theorem norm_bar : ‖bar v‖ = ‖v‖ := …  -- left out, as it's much like another proof

theorem bar_fermiVec (y : Space) : bar (fermiVec kF y) = fermiVec kF y :=
  Orbital.ext
    (by filter_upwards [toFun_bar (fermiVec kF y), toFun_fermiVec kF y] with x p q; /-> x : Space;  p : (bar (fermiVec kF y)).toFun x = (starRingEnd ℂ) ((fermiVec kF y).toFun x);  q : (fermiVec kF y).toFun x = ↑(fermiKernel kF (x - y))  ⊢ (bar (fermiVec kF y)).toFun x = (fermiVec kF y).toFun x -/ simp [p, q])

-- Left out here: 13 repetitive declarations (pairing_eq_integral, pairing_comm, pairing_eq_inner, …, sum_pairing).

theorem pairing_fermiVec (y : Space) : pairing (fermiVec kF y) v = ⟪fermiVec kF y, v⟫ := by
  rw [pairing_eq_inner, bar_fermiVec]

theorem pairing_mulOp (hu : MemLp u ⊤) : pairing (mulOp u v) w = pairing v (mulOp u w) := …  -- left out, as it's much like another proof

/-- The sea is invariant under time reversal. -/
theorem bar_fermiProj : bar (fermiProj kF v) = fermiProj kF (bar v) := Orbital.ext (by
  --> ⊢ (bar ((fermiProj kF) v)).toFun =ᵐ[volume] ((fermiProj kF) (bar v)).toFun
  filter_upwards [toFun_bar (fermiProj kF v), toFun_fermiProj kF v, toFun_fermiProj kF (bar v)]
    with x p q r
  --> x : Space;  p : (bar ((fermiProj kF) v)).toFun x = (starRingEnd ℂ) (((fermiProj kF) v).toFun x)
  --> q : ((fermiProj kF) v).toFun x = ⟪fermiVec kF x, v⟫
  --> r : ((fermiProj kF) (bar v)).toFun x = ⟪fermiVec kF x, bar v⟫
  --> ⊢ (bar ((fermiProj kF) v)).toFun x = ((fermiProj kF) (bar v)).toFun x
  rw [p, q, r, ← pairing_fermiVec v, pairing_comm, pairing_eq_inner, inner_conj_symm])

theorem pairing_fermiProj : pairing (fermiProj kF v) w = pairing v (fermiProj kF w) := by
  rw [pairing_eq_inner, pairing_eq_inner, bar_fermiProj, ← inner_star_apply, star_fermiProj]

theorem fermiProj_fermiProj : fermiProj kF (fermiProj kF v) = fermiProj kF v :=
  congr($(fermiProj_mul_self kF) v)

theorem toeplitz_apply :
    toeplitz kF u v = v - fermiProj kF v + fermiProj kF (mulOp u (fermiProj kF v)) := rfl

theorem excitation_apply :
    excitation kF u v = mulOp u (fermiProj kF v) - fermiProj kF (mulOp u (fermiProj kF v)) := rfl

theorem amplitude_apply : amplitude kF u v = excitation kF u (seaInverse kF u v) := rfl

theorem pairing_toeplitz (hu : MemLp u ⊤) :
    pairing (toeplitz kF u v) w = pairing v (toeplitz kF u w) := by
  simp only [toeplitz_apply, pairing_add, pairing_sub, add_pairing, sub_pairing, pairing_fermiProj,
    pairing_mulOp _ _ hu]

theorem fermiKernel_one_pos : 0 < fermiKernel 1 0 := by
  rw [fermiKernel_zero zero_le_one]
  positivity

theorem norm_fermiVec_one (y : Space) : ‖fermiVec 1 y‖ = √(fermiKernel 1 0) := by
  rw [← norm_fermiVec_sq 1 y, Real.sqrt_sq (norm_nonneg _)]

theorem norm_freeHole (y : Space) : ‖freeHole 1 y‖ = 1 := by
  rw [freeHole, norm_smul, norm_fermiVec_one, norm_inv, Complex.norm_of_nonneg (Real.sqrt_nonneg _),
    inv_mul_cancel₀ (Real.sqrt_pos.2 fermiKernel_one_pos).ne']

/-- The squared norm of a hole is the density of its sea, relative to that of the larger one. -/
theorem norm_freeHole_sq [IsFermi kF] (y : Space) : ‖freeHole kF y‖ ^ 2 = kF ^ 3 := by
  rw [freeHole, norm_smul, norm_inv, Complex.norm_of_nonneg (Real.sqrt_nonneg _), mul_pow, inv_pow,
    Real.sq_sqrt fermiKernel_one_pos.le, norm_fermiVec_sq, fermiKernel_zero_eq_mul (kF := kF),
    mul_comm, mul_inv_cancel_right₀ fermiKernel_one_pos.ne']

theorem norm_freeHole_le [h : IsFermi kF] (y : Space) : ‖freeHole kF y‖ ≤ 1 :=
  (sq_le_one_iff₀ (norm_nonneg _)).1 ((norm_freeHole_sq y).trans_le (pow_le_one₀ h.nonneg h.le_one))

-- Left out here: 14 repetitive declarations (motion_apply, motion_sub, measurePreserving_motion, …, norm_transport).
variable (g : RigidMotion)

theorem transport_fermiVec (y : Space) : transport g (fermiVec kF y) = fermiVec kF (g y) :=
  Orbital.ext (by
    --> ⊢ ((transport g) (fermiVec kF y)).toFun =ᵐ[volume] (fermiVec kF (g y)).toFun
    filter_upwards [toFun_transport g (toFun_fermiVec kF y), toFun_fermiVec kF (g y)] with x p q
    --> x : Space
    --> p : ((transport g) (fermiVec kF y)).toFun x = ↑(fermiKernel kF ((AffineIsometryEquiv.symm g) x - y))
    --> q : (fermiVec kF (g y)).toFun x = ↑(fermiKernel kF (x - g y))
    --> ⊢ ((transport g) (fermiVec kF y)).toFun x = (fermiVec kF (g y)).toFun x
    rw [p, q, motion_sub g, fermiKernel_map])

theorem transport_freeHole (y : Space) : transport g (freeHole kF y) = freeHole kF (g y) := by
  rw [freeHole, freeHole, (transport g).map_smul, transport_fermiVec]

theorem fermiProj_transport : fermiProj kF (transport g v) = transport g (fermiProj kF v) :=
  Orbital.ext (by
    --> ⊢ ((fermiProj kF) ((transport g) v)).toFun =ᵐ[volume] ((transport g) ((fermiProj kF) v)).toFun
    filter_upwards [toFun_transport g (toFun_fermiProj kF v),
      toFun_fermiProj kF (transport g v)] with x p q
    --> x : Space
    --> p : ((transport g) ((fermiProj kF) v)).toFun x = ⟪fermiVec kF ((AffineIsometryEquiv.symm g) x), v⟫
    --> q : ((fermiProj kF) ((transport g) v)).toFun x = ⟪fermiVec kF x, (transport g) v⟫
    --> ⊢ ((fermiProj kF) ((transport g) v)).toFun x = ((transport g) ((fermiProj kF) v)).toFun x
    rw [p, q, ← inner_transport _ v g, transport_fermiVec, g.apply_symm_apply])

/-- Multiplication commutes with rigid motions. -/
theorem mulOp_transport (hu : MemLp u ⊤) :
    mulOp (fun x => u (g.symm x)) (transport g v) = transport g (mulOp u v) := …  -- left out, as it's much like another proof

end Jellium.Dipoles

end Jellium.Upper.Dipoles.Pairing

section Jellium.Upper.Dipoles.Inverse

/-!
# The inverse of a kick on the sea

It is symmetric for the bilinear pairing. By Cramer's rule, its entries give the density matrices.

Here `seaInverse kF u` is `T[u]⁻¹`, for the Fermi momentum `kF`. It exists if the kick `u` is
*weak*, which means that `‖Q u P‖ < 1`. The *amplitude* `Q u P T[u]⁻¹` then describes the
particle-hole pairs in the kicked sea.

## Main statements

* `seaMoment_eq_det_green`: each density matrix is a determinant of entries.
* `norm_seaInverse_le` bounds the inverse.
-/

open MeasureTheory Jellium.Kick
open scoped Shortcuts ComplexConjugate

namespace Jellium.Dipoles

variable {kF : ℝ} {u v : Space → ℂ} {h h' z z' : Orbital} {s t κ ε ε' a b : ℝ} {x y : Space}

/-- A weak kick, whose amplitude has norm at most `s`. -/
structure IsGentle (kF : ℝ) (u : Space → ℂ) (s : ℝ) : Prop extends IsWeakKick kF u where
  norm_le : ‖amplitude kF u‖ ≤ s

theorem fermiProj_excitation : fermiProj kF (excitation kF u h) = 0 := by
  rw [excitation_apply, (fermiProj kF).map_sub, fermiProj_fermiProj, sub_self]

theorem fermiProj_amplitude : fermiProj kF (amplitude kF u h) = 0 := fermiProj_excitation

theorem toeplitz_hole (hh : fermiProj kF h = h) : toeplitz kF u h = fermiProj kF (mulOp u h) := by
  rw [toeplitz_apply, hh, sub_self, zero_add]

theorem mulOp_mulOp (hu : MemLp u ⊤) (hv : MemLp v ⊤) (h : Orbital) :
    mulOp (fun x => u x * v x) h = mulOp u (mulOp v h) := congr($(mulOp_mul hu hv) h)

theorem mulOp_comm (hu : MemLp u ⊤) (hv : MemLp v ⊤) (h : Orbital) :
    mulOp u (mulOp v h) = mulOp v (mulOp u h) := by
  simp only [← mulOp_mulOp, hu, hv, mul_comm]

theorem norm_mulOp_apply_le (hu : MemLp u ⊤) (hs : ∀ x, ‖u x‖ ≤ s) (hh : ‖h‖ ≤ a) :
    ‖mulOp u h‖ ≤ s * a :=
  (mulOp u).le_of_opNorm_le_of_le (norm_mulOp_le hu hs) hh

theorem norm_fermiProj_apply_le (hh : ‖h‖ ≤ a) : ‖fermiProj kF h‖ ≤ a :=
  one_mul a ▸ (fermiProj kF).le_of_opNorm_le_of_le norm_fermiProj_le hh

section Weak

variable (hu : IsWeakKick kF u)
include hu

theorem toeplitz_seaInverse (h : Orbital) : toeplitz kF u (seaInverse kF u h) = h :=
  congr($hu.mul_inverse h)

theorem seaInverse_toeplitz (h : Orbital) : seaInverse kF u (toeplitz kF u h) = h :=
  congr($hu.inverse_mul h)

theorem pairing_seaInverse (h h' : Orbital) :
    pairing (seaInverse kF u h) h' = pairing h (seaInverse kF u h') := by
  simpa only [toeplitz_seaInverse hu] using
    (pairing_toeplitz (kF := kF) (seaInverse kF u h) (seaInverse kF u h') hu.memLp).symm

/-- The entries are symmetric, with no complex conjugation. -/
theorem green_comm (x y : Space) : green kF u x y = green kF u y x := by
  rw [green, ← pairing_seaInverse hu, pairing_comm, green]

/-- Wick's theorem for the kicked sea. -/
theorem seaMoment_eq_det_green {k : ℕ} (x y : Fin k → Space) :
    seaMoment kF u x y =
      seaDet kF u * (fermiKernel 1 0 ^ k * (Matrix.of fun i j => green kF u (x i) (y j)).det) := by
  have h := Matrix.det_smul (.of fun i j => green kF u (x i) (y j)) (fermiKernel 1 0)
  --> h : (↑(fermiKernel 1 0) • Matrix.of fun i j => green kF u (x i) (y j)).det = ↑(fermiKernel 1 0) ^ Fintype.card (Fin k) * (Matrix.of fun i j => green kF u (x i) (y j)).det
  rw [Fintype.card_fin] at h
  --> h : … = ↑(fermiKernel 1 0) ^ k * …
  rw [hu.seaMoment_eq kF x y fun _ => toeplitz_seaInverse hu _, ← h]
  --> ⊢ seaDet kF u * (Matrix.of fun i j => inner ℂ (fermiVec kF (x i)) ((seaInverse kF u) (fermiVec kF (y j)))).det = seaDet kF u * (↑(fermiKernel 1 0) • Matrix.of fun i j => green kF u (x i) (y j)).det
  congr 2
  --> ⊢ … = ↑(fermiKernel 1 0) • …
  ext i j
  --> i j : Fin k  ⊢ Matrix.of (fun i j => …) i j = (↑(fermiKernel 1 0) • …) i j
  simp only [Matrix.smul_apply, Matrix.of_apply, green, freeHole, (seaInverse kF u).map_smul,
    pairing_smul, smul_pairing, pairing_fermiVec, smul_eq_mul]
  --> ⊢ … = ↑(fermiKernel 1 0) * ((↑√(fermiKernel 1 0))⁻¹ * ((↑√(fermiKernel 1 0))⁻¹ * inner ℂ (fermiVec kF (x i)) ((seaInverse kF u) (fermiVec kF (y j)))))
  rw [← mul_assoc _⁻¹, ← mul_inv, ← Complex.ofReal_mul, Real.mul_self_sqrt fermiKernel_one_pos.le,
    mul_inv_cancel_left₀ (mod_cast fermiKernel_one_pos.ne')]

/-- The inverse maps the sea to itself. -/
theorem fermiProj_seaInverse (hh : fermiProj kF h = h) :
    fermiProj kF (seaInverse kF u h) = seaInverse kF u h := by
  have comm (z) : toeplitz kF u (fermiProj kF z) = fermiProj kF (toeplitz kF u z) := by
    simp only [toeplitz_apply, (fermiProj kF).map_add, (fermiProj kF).map_sub, fermiProj_fermiProj]
  rw [← seaInverse_toeplitz hu (fermiProj kF _), comm, toeplitz_seaInverse hu, hh]

/-- The kicked sea is the graph of the amplitude. -/
theorem mulOp_seaInverse (hh : fermiProj kF h = h) :
    mulOp u (seaInverse kF u h) = h + amplitude kF u h := by
  have := fermiProj_seaInverse hu hh
  --> this : (fermiProj kF) ((seaInverse kF u) h) = (seaInverse kF u) h
  rw [amplitude_apply, excitation_apply, this, ← toeplitz_hole this, toeplitz_seaInverse hu,
    add_sub_cancel]

/-- By unitarity, a small amplitude to leave the sea bounds the inverse. -/
theorem norm_seaInverse_le (hs : ‖excitation kF u‖ ≤ s) (h₁ : s < 1) :
    ‖seaInverse kF u‖ ≤ 1 / √(1 - s ^ 2) := by
  obtain ⟨R, p, -, q⟩ := hu.exists_inverse kF (pow_le_pow_left₀ (norm_nonneg _) hs 2)
    (pow_lt_one₀ ((norm_nonneg _).trans hs) h₁ two_ne_zero)
  --> R : Orbital →L[ℂ] Orbital;  p : toeplitz kF u * R = 1;  q : ‖R‖ ≤ (√(1 - s ^ 2))⁻¹
  rwa [left_inv_eq_right_inv hu.inverse_mul p, one_div]

end Weak

namespace IsGentle

variable (hu : IsGentle kF u s)
include hu

theorem nonneg : 0 ≤ s := (norm_nonneg _).trans hu.norm_le

theorem norm_excitation_le : ‖excitation kF u‖ ≤ s := by
  rw [← hu.amplitude_mul, ← mul_one s]
  --> ⊢ ‖amplitude kF u * toeplitz kF u‖ ≤ s * 1
  exact norm_mul_le_of_le hu.norm_le hu.norm_toeplitz_le

end IsGentle

end Jellium.Dipoles

end Jellium.Upper.Dipoles.Inverse

section Jellium.Upper.Dipoles.Entries

/-!
# The entries of the inverse for two kicks

Write `T`, `Z` for the Toeplitz operator and the amplitude of one kick, and `R = T[u v]⁻¹`. The hole
`T[v]⁻¹ h` solves the equation `T[u v] t = T[u] h` up to the residual `P u Z[v] h`, which is of
second order in the kicks. Schwinger's variational principle then gives the entries of `R` up to the
square of that residual (`norm_green_sub_le`).
-/

open MeasureTheory Jellium.Kick
open scoped Shortcuts ComplexConjugate

namespace Jellium.Dipoles

variable {kF : Fermi} {u v : Space → ℂ} {h h' z z' : Orbital} {s t κ ε ε' a b : ℝ} {x y : Space}

/-- Holes are orthogonal to particles. -/
theorem pairing_hole_amplitude (hh : fermiProj kF h = h) : pairing h (amplitude kF u h') = 0 := by
  rw [← hh, pairing_fermiProj, fermiProj_amplitude, pairing_zero]

theorem mulOp_sub_one (hu : MemLp u ⊤) (h : Orbital) : mulOp (u · - 1) h = mulOp u h - h := by
  rw [mulOp_sub hu (memLp_top_const 1), mulOp_const, one_smul]
  --> ⊢ (mulOp u - 1) h = (mulOp u) h - h
  rfl

section Weak

variable (hu : IsWeakKick kF u)
include hu

/-- Schwinger's variational principle, for sources `e` and `e'` that are close to the free holes. -/
theorem norm_green_sub_le {e e' r r' : Orbital} (hκ : ‖seaInverse kF u‖ ≤ κ)
    (he : ‖e - freeHole kF x‖ ≤ ε) (he' : ‖e' - freeHole kF y‖ ≤ ε') (hr : toeplitz kF u z = e + r)
    (hr' : toeplitz kF u z' = e' + r') (ha : ‖r‖ ≤ a) (hb : ‖r'‖ ≤ b) :
    ‖green kF u x y - (pairing e z' - pairing r' z)‖ ≤ κ * (a * b) + κ * (ε + ε' + ε * ε') := by
  have le {p q a b} (hp : ‖p‖ ≤ a) (hq : ‖q‖ ≤ b) :=
    norm_pairing_le hp ((seaInverse kF u).le_of_opNorm_le_of_le hκ hq)
  --> le : ∀ {p q : Orbital} {a b : ℝ}, ‖p‖ ≤ a → ‖q‖ ≤ b → ‖pairing p ((seaInverse (↑kF) u) q)‖ ≤ a * (κ * b)
  refine le_of_eq_of_le (congrArg _ ?_) ((norm_sub_le_of_le (le ha hb) (norm_add_le_of_le
    (norm_add_le_of_le (le he (norm_freeHole_le (kF := kF) y))
      (le (norm_freeHole_le (kF := kF) x) he')) (le he he'))).trans_eq (by ring))
  --> ⊢ … = pairing r ((seaInverse (↑kF) u) r') - (pairing (e - freeHole (↑kF) x) ((seaInverse (↑kF) u) (freeHole (↑kF) y)) + pairing (freeHole (↑kF) x) ((seaInverse (↑kF) u) (e' - freeHole (↑kF) y)) + pairing (e - freeHole (↑kF) x) ((seaInverse (↑kF) u) (e' - freeHole (↑kF) y)))
  rw [← seaInverse_toeplitz hu z, ← seaInverse_toeplitz hu z', hr, hr', pairing_comm r',
    pairing_seaInverse hu]
  --> ⊢ green (↑kF) u x y - (pairing e ((seaInverse (↑kF) u) (e' + r')) - pairing (e + r) ((seaInverse (↑kF) u) r')) = …
  simp only [green, (seaInverse kF u).map_add, (seaInverse kF u).map_sub, pairing_add, pairing_sub,
    add_pairing, sub_pairing]
  ring

end Weak

/-- The trial solution for two kicks, and its residual. -/
theorem toeplitz_mul_seaInverse (hu : IsKick u) (hv : IsWeakKick kF v) (hh : fermiProj kF h = h) :
    toeplitz kF (fun x => u x * v x) (seaInverse kF v h) =
      toeplitz kF u h + fermiProj kF (mulOp u (amplitude kF v h)) := by
  rw [toeplitz_hole (fermiProj_seaInverse hv hh), toeplitz_hole hh, mulOp_mulOp hu.memLp hv.memLp,
    mulOp_seaInverse hv hh, (mulOp u).map_add, (fermiProj kF).map_add]

namespace IsGentle

variable (hu : IsGentle kF u s)
include hu

/-- The entry for one kick alone. -/
theorem norm_green_alone (hst : s ≤ t) (ht : t < 1) (hh : fermiProj kF h = h)
    (hh' : fermiProj kF h' = h') (he : ‖toeplitz kF u h - freeHole kF x‖ ≤ ε)
    (he' : ‖toeplitz kF u h' - freeHole kF y‖ ≤ ε') :
    ‖green kF u x y - pairing h (mulOp u h')‖ ≤ 1 / √(1 - t ^ 2) * (ε + ε' + ε * ε') := by
  simpa only [toeplitz_hole hh, pairing_fermiProj, hh', pairing_mulOp _ _ hu.memLp, pairing_comm 0,
      pairing_zero, sub_zero, mul_zero, zero_add] using
    norm_green_sub_le hu.1 (norm_seaInverse_le hu.1 (hu.norm_excitation_le.trans hst) ht) he he'
      (add_zero _).symm (add_zero _).symm norm_zero.le norm_zero.le

variable (hv : IsGentle kF v t)
include hv

/-- The amplitudes to leave the sea are subadditive. -/
theorem norm_excitation_mul_le : ‖excitation kF fun x => u x * v x‖ ≤ s + t := by
  have key {A : Type} [Ring A] (P U V : A) : (1 - P) * (U * V * P) =
      (1 - P) * (U * P) * (V * P) + (1 - P) * U * ((1 - P) * (V * P)) := by noncomm_ring
  rw [excitation, mulOp_mul hu.memLp hv.memLp, key]
  --> ⊢ ‖(1 - fermiProj ↑kF) * (mulOp u * fermiProj ↑kF) * (mulOp v * fermiProj ↑kF) + (1 - fermiProj ↑kF) * mulOp u * ((1 - fermiProj ↑kF) * (mulOp v * fermiProj ↑kF))‖ ≤ s + t
  exact (norm_add_le_of_le (norm_mul_le_of_le hu.norm_excitation_le
      (norm_mul_le_of_le (norm_mulOp_le hv.memLp fun x => (hv.norm_eq x).le) norm_fermiProj_le))
    (norm_mul_le_of_le (norm_mul_le_of_le norm_one_sub_fermiProj_le
        (norm_mulOp_le hu.memLp fun x => (hu.norm_eq x).le))
      hv.norm_excitation_le)).trans_eq (by ring)

variable (hst : s + t < 1)
include hst

/-- Two gentle kicks together are still weak, if `s + t < 1`. -/
theorem joint : IsWeakKick kF fun x => u x * v x :=
  ⟨hu.mul hv.toIsKick,
    pow_lt_one₀ (norm_nonneg _) ((hu.norm_excitation_mul_le hv).trans_lt hst) two_ne_zero⟩

end IsGentle

section

variable {F : Space → ℂ} {i : ℕ}

theorem mulOp_sum {ι : Type} {s : Finset ι} {F : ι → Space → ℂ} (h : ∀ i ∈ s, MemLp (F i) ⊤)
    (w : ι → ℂ) : mulOp (∑ i ∈ s, w i * F i ·) = ∑ i ∈ s, w i • mulOp (F i) := by
  induction s using Finset.cons_induction with
  --> h : ∀ i ∈ ∅, MemLp (F i) ⊤ volume
  --> ⊢ (mulOp fun x => ∑ i ∈ ∅, w i * F i x) = ∑ i ∈ ∅, w i • mulOp (F i)
  | empty => exact (mulOp_const 0).trans (zero_smul ..)
  | cons i s _ ih =>
    --> i : ι;  h✝ : i ∉ s
    --> ih : (∀ i ∈ s, MemLp (F i) ⊤ volume) → (mulOp fun x => ∑ i ∈ s, w i * F i x) = ∑ i ∈ s, w i • mulOp (F i)
    --> h : ∀ i_1 ∈ Finset.cons i s h✝, MemLp (F i_1) ⊤ volume
    --> ⊢ (mulOp fun x => ∑ i ∈ Finset.cons i s h✝, w i * F i x) = ∑ i ∈ Finset.cons i s h✝, w i • mulOp (F i)
    simp only [Finset.sum_cons, Finset.forall_mem_cons] at h ⊢
    --> h : MemLp (F i) ⊤ volume ∧ ∀ x ∈ s, MemLp (F x) ⊤ volume
    --> ⊢ (mulOp fun x => w i * F i x + ∑ i ∈ s, w i * F i x) = w i • mulOp (F i) + ∑ i ∈ s, w i • mulOp (F i)
    rw [mulOp_add (h.1.const_mul _) (memLp_finsetSum _ fun i hi => (h.2 i hi).const_mul _), ih h.2,
      mulOp_mul (memLp_top_const _) h.1, mulOp_const]
    --> ⊢ w i • 1 * mulOp (F i) + ∑ i ∈ s, w i • mulOp (F i) = w i • mulOp (F i) + ∑ i ∈ s, w i • mulOp (F i)
    rfl

end

end Jellium.Dipoles

end Jellium.Upper.Dipoles.Entries

section Jellium.Upper.Dipoles.Returns

/-!
# Bouncing between two kicks

Let `A` and `B` be the amplitudes of the kicks `u` and `v`. Then `T[u v] = T[u] (1 + Aᵀ B) T[v]`:
one kick makes a particle of a hole, and the other returns it to the sea. We follow this far enough
to find the direct entries of the inverse up to the fifth order, and the exchange entries up to the
sixth. The leading term of the latter is nearly local, by Born's approximation.

The main statements are `IsGentle.norm_direct_sub_le` and `IsGentle.norm_exchange_sub_le`. In them
`s` and `t` bound the amplitudes, and `h` and `h'` are computed dressed holes, whose residuals are
at most `ε` and `ε'`.
-/

open MeasureTheory Jellium.Kick Jellium.Math
open scoped Shortcuts ComplexConjugate ComplexInnerProductSpace

namespace Jellium.Dipoles

variable {kF : Fermi} {u v : Space → ℂ} {h h' φ : Orbital} {s t ε ε' a b c : ℝ} {x y : Space}

/-- `Zᵀ φ`, the hole that a kick makes of the particle `φ`. -/
noncomputable def returned (kF : Fermi) (u : Space → ℂ) (φ : Orbital) : Orbital :=
  bar (star (amplitude kF u) (bar φ))

theorem pairing_returned : pairing (returned kF u φ) h = pairing φ (amplitude kF u h) := by
  rw [pairing_eq_inner, returned, bar_bar, ← inner_star_apply, star_star, pairing_eq_inner]

theorem ext_pairing (H : ∀ φ, pairing h φ = pairing h' φ) : h = h' := by
  rw [← bar_bar h, ← bar_bar h']
  --> ⊢ bar (bar h) = bar (bar h')
  exact congrArg bar (ext_inner_right ℂ fun φ => by simp only [← pairing_eq_inner, H])

theorem pairing_bar_bar : pairing (bar h) (bar φ) = conj (pairing h φ) := by
  rw [pairing_comm, pairing_eq_inner, pairing_eq_inner, bar_bar, inner_conj_symm]

theorem bar_sub : bar (h - φ) = bar h - bar φ :=
  ext_inner_right ℂ fun _ => by simp only [inner_sub_left, ← pairing_eq_inner, sub_pairing]

theorem toeplitz_returned (hu : IsWeakKick kF u) (hφ : fermiProj kF φ = 0) :
    toeplitz kF u (returned kF u φ) = fermiProj kF (mulOp u φ) := ext_pairing fun w => by
  --> ⊢ pairing ((toeplitz (↑kF) u) (returned kF u φ)) w = pairing ((fermiProj ↑kF) ((mulOp u) φ)) w
  rw [pairing_toeplitz _ _ hu.memLp, pairing_returned, amplitude_apply, seaInverse_toeplitz hu,
    excitation_apply, pairing_sub, ← pairing_fermiProj, hφ, pairing_comm 0, pairing_zero, sub_zero,
    pairing_fermiProj, pairing_mulOp _ _ hu.memLp]

theorem star_amplitude_conj (hu : IsWeakKick kF u) (hc : IsWeakKick kF fun x => conj (u x))
    (hφ : fermiProj kF φ = 0) : star (amplitude kF fun x => conj (u x)) φ = returned kF u φ := by
  refine Function.LeftInverse.injective (seaInverse_toeplitz hu) ?_
  --> ⊢ (toeplitz (↑kF) u) (… φ) = (toeplitz (↑kF) u) (returned kF u φ)
  have := congr(star $hc.amplitude_mul φ)
  --> this : (star ((amplitude ↑kF fun x => (starRingEnd ℂ) (u x)) * toeplitz ↑kF fun x => (starRingEnd ℂ) (u x))) φ = (star (excitation ↑kF fun x => (starRingEnd ℂ) (u x))) φ
  simpa [excitation, ← star_toeplitz kF hu.memLp, ← star_mulOp hu.memLp, toeplitz_returned hu hφ,
    hφ, (isStarProjection_fermiProj kF).isSelfAdjoint.star_eq] using this

/-! ### Born's approximation -/

/-- The inverse of a kick. -/
noncomputable def unkick (u : Space → ℂ) : Orbital →L[ℂ] Orbital := mulOp fun z => conj (u z)

/-- A kick is unitary. -/
theorem unkick_mulOp (hu : IsKick u) (φ : Orbital) : unkick u (mulOp u φ) = φ := by
  rw [unkick, ← mulOp_mulOp hu.conjugate.memLp hu.memLp]
  --> ⊢ (mulOp fun x => (starRingEnd ℂ) (u x) * u x) φ = φ
  simp only [Complex.conj_mul', hu.norm_eq, mulOp_const, Complex.ofReal_one, one_pow, one_smul]
  --> ⊢ 1 φ = φ
  rfl

theorem unkick_pairing (hu : IsKick u) (φ h : Orbital) :
    pairing (unkick u φ) h = pairing φ (unkick u h) := pairing_mulOp _ _ hu.conjugate.memLp

theorem norm_kick_le (hu : IsKick u) (ha : ‖φ‖ ≤ a) : ‖mulOp u φ‖ ≤ a :=
  one_mul a ▸ norm_mulOp_apply_le hu.memLp (fun z => (hu.norm_eq z).le) ha

/-- Born's approximation to the amplitude. -/
noncomputable def born (kF : Fermi) (u : Space → ℂ) : Orbital →L[ℂ] Orbital :=
  (1 - fermiProj kF) * (1 - unkick u)

theorem born_apply : born kF u φ = φ - unkick u φ - fermiProj kF (φ - unkick u φ) := rfl

/-- Born's amplitude is at most the largest value of `|u - 1|`. -/
theorem opNorm_born_le (hu : IsKick u) (ha : ∀ z, ‖u z - 1‖ ≤ a) : ‖born kF u‖ ≤ a := by
  refine one_mul a ▸ norm_mul_le_of_le norm_one_sub_fermiProj_le ?_
  --> ⊢ ‖1 - unkick u‖ ≤ a
  rw [unkick, ← star_mulOp hu.memLp, ← norm_star, star_sub, star_one, star_star, norm_sub_rev]
  --> ⊢ ‖mulOp u - 1‖ ≤ a
  exact le_of_eq_of_le (congrArg _ (ContinuousLinearMap.ext (mulOp_sub_one hu.memLp)).symm)
    (norm_mulOp_le hu.memLp_sub_one ha)

/-- The equation of Lippmann and Schwinger. -/
theorem born_add_born (hu : IsWeakKick kF u) (hh : fermiProj kF h = h) :
    born kF u h + born kF u (amplitude kF u h) = amplitude kF u h := by
  have := congr(unkick u $(mulOp_seaInverse hu hh))
  --> this : (unkick u) ((mulOp u) ((seaInverse (↑kF) u) h)) = (unkick u) (h + (amplitude (↑kF) u) h)
  rw [← (born kF u).map_add, born_apply, ← this, unkick_mulOp hu.1, (fermiProj kF).map_sub,
    (fermiProj kF).map_add, hh, fermiProj_amplitude, fermiProj_seaInverse hu hh]
  --> ⊢ h + (amplitude (↑kF) u) h - (seaInverse (↑kF) u) h - (h + 0 - (seaInverse (↑kF) u) h) = (amplitude (↑kF) u) h
  abel

/-- On the sea, Born's amplitude is at most the true one. -/
theorem norm_born_apply_le (hu : IsWeakKick kF u) (hh : fermiProj kF h = h)
    (ha : ‖amplitude kF u h‖ ≤ a) : ‖born kF u h‖ ≤ a := by
  refine le_of_eq_of_le (congrArg _ ?_) (one_mul a ▸ (1 - fermiProj kF).le_of_opNorm_le_of_le
    norm_one_sub_fermiProj_le (norm_kick_le hu.1.conjugate ha))
  --> ⊢ (born kF u) h = (1 - fermiProj ↑kF) ((mulOp fun x => (starRingEnd ℂ) (u x)) ((amplitude (↑kF) u) h))
  rw [eq_sub_of_add_eq (born_add_born hu hh), born_apply, (fermiProj kF).map_sub,
    fermiProj_amplitude, ← unkick, sub_apply, one_apply_eq_self]
  --> ⊢ (amplitude (↑kF) u) h - ((amplitude (↑kF) u) h - (unkick u) ((amplitude (↑kF) u) h) - (0 - (fermiProj ↑kF) ((unkick u) ((amplitude (↑kF) u) h)))) = (unkick u) ((amplitude (↑kF) u) h) - (fermiProj ↑kF) ((unkick u) ((amplitude (↑kF) u) h))
  abel

/-- The overlap of two particles is local, except for a term of fourth order. -/
theorem pairing_amplitudes (hu : IsWeakKick kF u) (hv : IsWeakKick kF v) (hh : fermiProj kF h = h)
    (hh' : fermiProj kF h' = h') :
    pairing (amplitude kF u h') (born kF v h) +
        pairing (born kF v (amplitude kF v h)) (born kF u h') +
        pairing (born kF u (amplitude kF u h')) (born kF v (amplitude kF v h)) =
      pairing (amplitude kF u h') (amplitude kF v h) := by
  rw [add_assoc, pairing_comm _ (born kF u h'), ← add_pairing, born_add_born hu hh', ← pairing_add,
    born_add_born hv hh]

namespace IsGentle

variable (hu : IsGentle kF u s)
include hu

/-! ### The bounces -/

theorem norm_apply_le (ha : ‖h‖ ≤ a) : ‖amplitude kF u h‖ ≤ s * a :=
  ContinuousLinearMap.le_of_opNorm_le_of_le _ hu.norm_le ha

theorem norm_returned_le (ha : ‖φ‖ ≤ a) : ‖returned kF u φ‖ ≤ s * a :=
  (norm_bar _).trans_le (ContinuousLinearMap.le_of_opNorm_le_of_le _
    ((norm_star _).trans_le hu.norm_le) ((norm_bar φ).trans_le ha))

theorem norm_returned_sub_le (ha : ‖φ - h‖ ≤ a) : ‖returned kF u φ - returned kF u h‖ ≤ s * a :=
  le_of_eq_of_le (congrArg _ (ext_pairing fun _ => by simp only [sub_pairing, pairing_returned]))
    (hu.norm_returned_le ha)

variable (hv : IsGentle kF v t) (hst : s + t < 1) (hh : fermiProj kF h = h)
  (hh' : fermiProj kF h' = h') (he' : ‖toeplitz kF u h' - freeHole kF y‖ ≤ ε')
include hv hst hh' he'

/-- The solution `z` for both kicks, in terms of the hole `d` that comes back from all bounces. -/
theorem exists_bounce (hc : ‖returned kF u (amplitude kF v h')‖ ≤ c) :
    ∃ z d, fermiProj kF z = z ∧ fermiProj kF (mulOp u (mulOp v z)) = fermiProj kF (mulOp u h') ∧
      mulOp v z = h' - d + amplitude kF v (h' - d) ∧ ‖d‖ ≤ c / (1 - s * t) ∧
      (∀ k, pairing k d = pairing (amplitude kF u k) (amplitude kF v (h' - d))) ∧
      ∀ {e x ε}, ‖e - freeHole kF x‖ ≤ ε →
        ‖green kF (fun x => u x * v x) x y - pairing e z‖ ≤
          1 / √(1 - (s + t) ^ 2) * (ε + ε' + ε * ε') := by
  have J := hu.joint hv hst
  --> J : IsWeakKick ↑kF fun x => u x * v x
  have solve := toeplitz_seaInverse J (toeplitz kF u h')
  --> solve : (toeplitz ↑kF fun x => u x * v x) ((seaInverse ↑kF fun x => u x * v x) ((toeplitz (↑kF) u) h')) = (toeplitz (↑kF) u) h'
  have hz := fermiProj_seaInverse J (toeplitz_hole (u := u) hh' ▸ fermiProj_fermiProj _ :
    fermiProj kF (toeplitz kF u h') = toeplitz kF u h')
  --> hz : (fermiProj ↑kF) ((seaInverse ↑kF fun x => u x * v x) ((toeplitz (↑kF) u) h')) = (seaInverse ↑kF fun x => u x * v x) ((toeplitz (↑kF) u) h')
  generalize seaInverse kF _ (toeplitz kF u h') = z at solve hz
  --> z : Orbital;  solve : (toeplitz ↑kF fun x => u x * v x) z = (toeplitz (↑kF) u) h'
  --> hz : (fermiProj ↑kF) z = z
  have hg : fermiProj kF (toeplitz kF v z) = toeplitz kF v z :=
    toeplitz_hole hz ▸ fermiProj_fermiProj _
  have graph := mulOp_seaInverse hv.1 hg
  --> graph : (mulOp v) ((seaInverse (↑kF) v) ((toeplitz (↑kF) v) z)) = (toeplitz (↑kF) v) z + (amplitude (↑kF) v) ((toeplitz (↑kF) v) z)
  have back := congr(seaInverse kF u $(toeplitz_mul_seaInverse hu.toIsKick hv.1 hg))
  --> back : (seaInverse (↑kF) u) ((toeplitz ↑kF fun x => u x * v x) ((seaInverse (↑kF) v) ((toeplitz (↑kF) v) z))) = (seaInverse (↑kF) u) ((toeplitz (↑kF) u) ((toeplitz (↑kF) v) z) + (fermiProj ↑kF) ((mulOp u) ((amplitude (↑kF) v) ((toeplitz (↑kF) v) z))))
  simp only [seaInverse_toeplitz, hu.1, hv.1, solve, ← toeplitz_returned hu.1 fermiProj_amplitude,
    (seaInverse kF u).map_add, ← sub_eq_iff_eq_add' (a := h')] at graph back
  --> graph : (mulOp v) z = (toeplitz (↑kF) v) z + (amplitude (↑kF) v) ((toeplitz (↑kF) v) z)
  --> back : h' - (toeplitz (↑kF) v) z = returned kF u ((amplitude (↑kF) v) ((toeplitz (↑kF) v) z))
  refine ⟨z, h' - toeplitz kF v z, hz, ?_, by rwa [sub_sub_cancel], ?_, fun k => ?_, fun he => ?_⟩
  --> ⊢ (fermiProj ↑kF) ((mulOp u) ((mulOp v) z)) = (fermiProj ↑kF) ((mulOp u) h')
  · rwa [toeplitz_hole hz, toeplitz_hole hh', mulOp_mulOp hu.memLp hv.memLp] at solve
  --> ⊢ ‖h' - (toeplitz (↑kF) v) z‖ ≤ c / (1 - s * t)
  · have := hu.norm_returned_sub_le
      ((amplitude kF v).map_sub h' (toeplitz kF v z) ▸ hv.norm_apply_le le_rfl)
    --> this : ‖returned kF u ((amplitude (↑kF) v) h') - returned kF u ((amplitude (↑kF) v) ((toeplitz (↑kF) v) z))‖ ≤ s * (t * ‖h' - (toeplitz (↑kF) v) z‖)
    rw [← back] at this
    --> this : ‖returned kF u ((amplitude (↑kF) v) h') - (h' - (toeplitz (↑kF) v) z)‖ ≤ s * (t * ‖h' - (toeplitz (↑kF) v) z‖)
    rw [le_div_iff₀ (by nlinarith [hu.nonneg, hv.nonneg])]
    --> ⊢ ‖h' - (toeplitz (↑kF) v) z‖ * (1 - s * t) ≤ c
    linarith [norm_le_insert (returned kF u (amplitude kF v h')) (h' - toeplitz kF v z)]
  --> k : Orbital
  --> ⊢ pairing k (h' - (toeplitz (↑kF) v) z) = pairing ((amplitude (↑kF) u) k) ((amplitude (↑kF) v) (h' - (h' - (toeplitz (↑kF) v) z)))
  · rw [sub_sub_cancel, back, pairing_comm, pairing_returned, pairing_comm]
  --> he : ‖e✝ - freeHole (↑kF) x✝‖ ≤ ε✝
  --> ⊢ ‖green (↑kF) (fun x => u x * v x) x✝ y - pairing e✝ z‖ ≤ 1 / √(1 - (s + t) ^ 2) * (ε✝ + ε' + ε✝ * ε')
  · simpa only [pairing_comm 0, pairing_zero, sub_zero, mul_zero, zero_add] using
      norm_green_sub_le J (norm_seaInverse_le J (hu.norm_excitation_mul_le hv) hst) he he'
        (toeplitz_seaInverse J _) (solve.trans (add_zero _).symm) norm_zero.le norm_zero.le

include hh

/-- The direct entry. The source `F` is small if `α` is the mean of `v⁻¹` near the end `x`. -/
theorem norm_direct_sub_le {F : Orbital} {α : ℂ} (he : ‖toeplitz kF u h - freeHole kF x‖ ≤ ε)
    (hF : F = unkick v (mulOp u h) - α • mulOp u h) (ha : ‖amplitude kF u F‖ ≤ a)
    (hb : ‖returned kF v F‖ ≤ b) (hc : ‖returned kF u (amplitude kF v h')‖ ≤ c) :
    ‖green kF (fun x => u x * v x) x y - (pairing h (mulOp u (unkick v h')) +
        (pairing (amplitude kF v h') F - (pairing (amplitude kF u F) (amplitude kF v h') +
          pairing (returned kF u (amplitude kF v h')) (returned kF v F))))‖ ≤
      t / (1 - s * t) * ((a + s * b) * c) + 1 / √(1 - (s + t) ^ 2) * (ε + ε' + ε * ε') := by
  obtain ⟨z, d, hz, solve, graph, small, back, close⟩ := hu.exists_bounce hv hst hh' he' hc
  --> z d : Orbital;  hz : (fermiProj ↑kF) z = z
  --> solve : (fermiProj ↑kF) ((mulOp u) ((mulOp v) z)) = (fermiProj ↑kF) ((mulOp u) h')
  --> graph : (mulOp v) z = h' - d + (amplitude (↑kF) v) (h' - d);  small : ‖d‖ ≤ c / (1 - s * t)
  --> back : ∀ (k : Orbital), pairing k d = pairing ((amplitude (↑kF) u) k) ((amplitude (↑kF) v) (h' - d))
  --> close : ∀ {e : Orbital} {x : Space} {ε : ℝ}, ‖e - freeHole (↑kF) x‖ ≤ ε → ‖green (↑kF) (fun x => u x * v x) x y - pairing e z‖ ≤ 1 / √(1 - (s + t) ^ 2) * (ε + ε' + ε * ε')
  refine le_of_eq_of_le (congrArg _ ?_) ((norm_add_le_of_le (close he) (norm_pairing_le
    (norm_add_le_of_le ha (hu.norm_apply_le hb)) (hv.norm_apply_le small))).trans_eq (by ring))
  --> ⊢ … = green (↑kF) (fun x => u x * v x) x y - pairing ((toeplitz (↑kF) u) h) z + pairing ((amplitude (↑kF) u) F + (amplitude (↑kF) u) (returned kF v F)) ((amplitude (↑kF) v) d)
  have source (w) : pairing F w =
      pairing h (mulOp u (unkick v w)) - α * pairing h (fermiProj kF (mulOp u w)) := by
    simp only [hF, sub_pairing, smul_pairing, unkick_pairing hv.toIsKick,
      pairing_mulOp _ _ hu.memLp, ← pairing_fermiProj, hh]
  have key := source (mulOp v z)
  --> key : pairing F ((mulOp v) z) = pairing h ((mulOp u) ((unkick v) ((mulOp v) z))) - α * pairing h ((fermiProj ↑kF) ((mulOp u) ((mulOp v) z)))
  rw [unkick_mulOp hv.toIsKick, solve, graph] at key
  --> key : pairing F (h' - d + (amplitude (↑kF) v) (h' - d)) = pairing h ((mulOp u) z) - α * pairing h ((fermiProj ↑kF) ((mulOp u) h'))
  simp only [(amplitude kF v).map_sub, pairing_add, pairing_sub] at key back
  --> key : pairing F h' - pairing F d + (pairing F ((amplitude (↑kF) v) h') - pairing F ((amplitude (↑kF) v) d)) = …
  --> back : ∀ (k : Orbital), pairing k d = pairing ((amplitude (↑kF) u) k) ((amplitude (↑kF) v) h') - pairing ((amplitude (↑kF) u) k) ((amplitude (↑kF) v) d)
  rw [toeplitz_hole hh, pairing_fermiProj, hz, pairing_mulOp _ _ hu.memLp, add_pairing,
    pairing_returned]
  --> ⊢ … - (… + (pairing ((amplitude (↑kF) v) h') F - (… + pairing ((amplitude (↑kF) v) h') ((amplitude (↑kF) u) (returned kF v F))))) = … - pairing h ((mulOp u) z) + (pairing ((amplitude (↑kF) u) F) ((amplitude (↑kF) v) d) + pairing ((amplitude (↑kF) u) (returned kF v F)) ((amplitude (↑kF) v) d))
  simp only [pairing_comm (amplitude kF v h')]
  --> ⊢ … - (… + (pairing F ((amplitude (↑kF) v) h') - (… + pairing … ((amplitude (↑kF) v) h')))) = …
  linear_combination source h' - key - back F - pairing_returned.symm.trans (back (returned kF v F))

/-- The exchange entry. -/
theorem norm_exchange_sub_le (he : ‖toeplitz kF v h - freeHole kF x‖ ≤ ε)
    (hb : ‖returned kF v (amplitude kF u h)‖ ≤ b) (hc : ‖returned kF u (amplitude kF v h')‖ ≤ c) :
    ‖green kF (fun x => u x * v x) y x - (pairing h' h +
        (pairing (returned kF u (amplitude kF v h')) (returned kF v (amplitude kF u h)) -
          pairing (amplitude kF u h) (amplitude kF v h')))‖ ≤
      t / (1 - s * t) * (s * b * c) + 1 / √(1 - (s + t) ^ 2) * (ε + ε' + ε * ε') := by
  obtain ⟨z, d, hz, -, graph, small, back, close⟩ := hu.exists_bounce hv hst hh' he' hc
  --> z d : Orbital;  hz : (fermiProj ↑kF) z = z
  --> graph : (mulOp v) z = h' - d + (amplitude (↑kF) v) (h' - d);  small : ‖d‖ ≤ c / (1 - s * t)
  --> back : ∀ (k : Orbital), pairing k d = pairing ((amplitude (↑kF) u) k) ((amplitude (↑kF) v) (h' - d))
  --> close : ∀ {e : Orbital} {x : Space} {ε : ℝ}, ‖e - freeHole (↑kF) x‖ ≤ ε → ‖green (↑kF) (fun x => u x * v x) x y - pairing e z‖ ≤ 1 / √(1 - (s + t) ^ 2) * (ε + ε' + ε * ε')
  refine le_of_eq_of_le (congrArg _ ?_) ((norm_sub_le_of_le (close he)
    (norm_pairing_le (hu.norm_apply_le hb) (hv.norm_apply_le small))).trans_eq (by ring))
  --> ⊢ … = green (↑kF) (fun x => u x * v x) x y - pairing ((toeplitz (↑kF) v) h) z - pairing ((amplitude (↑kF) u) (returned kF v ((amplitude (↑kF) u) h))) ((amplitude (↑kF) v) d)
  simp only [(amplitude kF v).map_sub, pairing_sub] at back
  --> back : ∀ (k : Orbital), pairing k d = pairing ((amplitude (↑kF) u) k) ((amplitude (↑kF) v) h') - pairing ((amplitude (↑kF) u) k) ((amplitude (↑kF) v) d)
  rw [green_comm (hu.joint hv hst), toeplitz_hole hh, pairing_fermiProj, hz,
    pairing_mulOp _ _ hv.memLp, graph, pairing_add, pairing_hole_amplitude hh, pairing_sub,
    pairing_returned, pairing_comm (amplitude kF v h'), pairing_comm h']
  --> ⊢ … - (pairing h h' + (pairing … ((amplitude (↑kF) v) h') - pairing ((amplitude (↑kF) u) h) ((amplitude (↑kF) v) h'))) = green (↑kF) (fun x => u x * v x) x y - (pairing h h' - pairing h d + 0) - pairing ((amplitude (↑kF) u) (returned kF v ((amplitude (↑kF) u) h))) ((amplitude (↑kF) v) d)
  linear_combination pairing_returned.symm.trans (back (returned kF v (amplitude kF u h))) - back h

/-! ### The first order -/

/-- The direct entry, to first order in the other kick. -/
theorem norm_direct_sub_first_le (he : ‖toeplitz kF u h - freeHole kF x‖ ≤ ε)
    (ha : ‖amplitude kF v h'‖ ≤ a) (hb : ‖amplitude kF v h‖ ≤ b) :
    ‖green kF (fun x => u x * v x) x y - pairing h (mulOp u (unkick v h'))‖ ≤
      (1 + 1 / √(1 - (s + t) ^ 2) * s ^ 2) * (a * b) +
        1 / √(1 - (s + t) ^ 2) * (ε + ε' + ε * ε') := by
  have residual {h a} (ha : ‖amplitude kF v h‖ ≤ a) := toeplitz_returned hu.1 fermiProj_amplitude ▸
    (toeplitz kF u).le_of_opNorm_le_of_le hu.norm_toeplitz_le (hu.norm_returned_le ha)
  --> residual : ∀ {h : Orbital} {a : ℝ}, ‖(amplitude (↑kF) v) h‖ ≤ a → ‖(fermiProj ↑kF) ((mulOp u) ((amplitude (↑kF) v) h))‖ ≤ 1 * (s * a)
  refine le_of_eq_of_le (congrArg _ ?_) ((norm_sub_le_of_le
    (norm_green_sub_le (hu.joint hv hst)
      (norm_seaInverse_le (hu.joint hv hst) (hu.norm_excitation_mul_le hv) hst) he he'
      (toeplitz_mul_seaInverse hu.toIsKick hv.1 hh) (toeplitz_mul_seaInverse hu.toIsKick hv.1 hh')
      (residual hb) (residual ha))
    (norm_pairing_le hb (norm_kick_le hu.toIsKick (norm_kick_le hv.conjugate ha)))).trans_eq
    (by ring))
  --> ⊢ … = green (↑kF) (fun x => u x * v x) x y - (pairing ((toeplitz (↑kF) u) h) ((seaInverse (↑kF) v) h') - pairing ((fermiProj ↑kF) ((mulOp u) ((amplitude (↑kF) v) h'))) ((seaInverse (↑kF) v) h)) - pairing ((amplitude (↑kF) v) h) ((mulOp u) ((mulOp fun x => (starRingEnd ℂ) (v x)) ((amplitude (↑kF) v) h')))
  have key {h} (hh : fermiProj kF h = h) (z) : pairing (fermiProj kF z) (seaInverse kF v h) =
      pairing z (unkick v (h + amplitude kF v h)) := by
    rw [pairing_fermiProj, fermiProj_seaInverse hv.1 hh, ← mulOp_seaInverse hv.1 hh,
      unkick_mulOp hv.toIsKick]
  rw [toeplitz_hole hh, key hh, key hh', pairing_comm (mulOp u (amplitude kF v h'))]
  --> ⊢ … = … - (pairing ((mulOp u) h) ((unkick v) (h' + (amplitude (↑kF) v) h')) - pairing ((unkick v) (h + (amplitude (↑kF) v) h)) …) - …
  simp only [unkick, (mulOp _).map_add, pairing_add, add_pairing, pairing_mulOp, hv.conjugate.memLp,
    hu.memLp, mulOp_comm hv.conjugate.memLp hu.memLp]
  ring

/-- To first order, the exchange entry is the overlap of two dressed holes. -/
theorem norm_exchange_sub_first_le (he : ‖toeplitz kF v h - freeHole kF x‖ ≤ ε)
    (ha : ‖amplitude kF v h'‖ ≤ a) (hb : ‖amplitude kF u h‖ ≤ b) :
    ‖green kF (fun x => u x * v x) y x - pairing h' h‖ ≤
      1 / (1 - s * t) * (a * b) + 1 / √(1 - (s + t) ^ 2) * (ε + ε' + ε * ε') := by
  obtain ⟨p, q⟩ := And.intro (hu.norm_returned_le ha) (hv.norm_returned_le hb)
  --> p : ‖returned kF u ((amplitude (↑kF) v) h')‖ ≤ s * a
  --> q : ‖returned kF v ((amplitude (↑kF) u) h)‖ ≤ t * b
  exact le_of_eq_of_le (congrArg _ (by ring))
    ((norm_add_le_of_le (hu.norm_exchange_sub_le hv hst hh hh' he' he q p)
      (norm_sub_le_of_le (norm_pairing_le p q) (norm_pairing_le hb ha))).trans_eq (by
        --> ⊢ t / (1 - s * t) * (s * (t * b) * (s * a)) + … + (s * a * (t * b) + b * a) = 1 / (1 - s * t) * (a * b) + 1 / √(1 - (s + t) ^ 2) * (ε + ε' + ε * ε')
        linear_combination -(a * b * (1 + s * t)) *
          mul_inv_cancel₀ (a := 1 - s * t) (by nlinarith [hu.nonneg, hv.nonneg])))

end IsGentle

end Jellium.Dipoles

end Jellium.Upper.Dipoles.Returns

section Jellium.Upper.Dipoles.Traces

/-!
# The trace of a product of two operators

These are more facts on `hsInner A B = tr (A† B)`, for Hilbert-Schmidt operators. The main one,
`hsInner_eq_integral_rows`, writes it as an integral over space of the inner products of their
kernels' rows.
-/

open MeasureTheory Jellium.Kick Jellium.Math
open scoped Shortcuts ComplexConjugate ComplexInnerProductSpace

namespace Jellium.Dipoles

variable {u v ζ ζ' ρ ρ' f φ : Space → ℂ} {s S η n ε s' S' η' n' ε' : ℝ}

section HilbertSchmidt

variable {H : Type*} [NormedAddCommGroup H] [InnerProductSpace ℂ H] [CompleteSpace H]
  {A B C D : H →L[ℂ] H}

theorem norm_hsInner_le_of_le (hA : HSLe A s) (hB : HSLe B s') : ‖hsInner A B‖ ≤ s * s' :=
  (hA.isHS.norm_hsInner_le hB.isHS).trans (mul_le_mul hA.le hB.le (hsNorm_nonneg _) hA.nonneg)

/-- The trace is cyclic. -/
theorem hsNorm_star_mul_sq (hA : IsHS A) (hB : IsHS B) :
    (hsNorm (star A * B) ^ 2 : ℝ) = hsInner (A * star A) (B * star B) := …  -- left out, as it's much like another proof

/-- `A A†` and `A† A` have the same Hilbert-Schmidt norm. -/
theorem hsLe_mul_star (hA : IsHS A) (h : HSLe (star A * A) s) : HSLe (A * star A) s := …  -- left out, as it's much like another proof

end HilbertSchmidt

/-- A trace may be taken over positions. -/
theorem hsInner_eq_integral_rows {A B : Orbital →L[ℂ] Orbital} {v w : Space → Orbital} (hA : IsHS A)
    (hB : IsHS B) (hv : HasRows A v) (hw : HasRows B w) : hsInner A B = ∫ t, ⟪w t, v t⟫ := …  -- left out, as it's much like another proof

end Jellium.Dipoles

end Jellium.Upper.Dipoles.Traces

section Jellium.Upper.TwoSided.JointDet

/-!
# The determinant for two kicks

It is the product of those for each kick, and of `det (1 + X)`, where `X = Z[u]ᵀ Z[v]`. We keep one
or two terms of its logarithm. As each amplitude is nearly a local field `Q ζ P`, the first term
`tr X` is a sum of two overlaps of functions, plus the small overlap of the nonlocal parts.

The result is `IsLocal.exists_jointLog`.
-/

open MeasureTheory Jellium.Kick Jellium.Math Jellium.Dipoles
open scoped Shortcuts ComplexConjugate ComplexInnerProductSpace

namespace Jellium.TwoSided

variable {kF : Fermi} {u v ζ ζ' ρ ρ' f φ : Space → ℂ} {s S η n ε s' S' η' n' ε' : ℝ}

section HilbertSchmidt

variable {H : Type*} [NormedAddCommGroup H] [InnerProductSpace ℂ H] [CompleteSpace H]
  {A B C D : H →L[ℂ] H}

/-- An inner product, up to that of the errors of two approximations. -/
theorem hsInner_eq_of_approx (hA : IsHS A) (hB : IsHS B) (hC : IsHS C) (hD : IsHS D) :
    hsInner A B = hsInner (A - C) (B - D) + hsInner C (B - (2⁻¹ : ℂ) • D) +
      conj (hsInner D (A - (2⁻¹ : ℂ) • C)) := by
  have sub {A B C : H →L[ℂ] H} (hA : IsHS A) (hB : IsHS B) (hC : IsHS C) :
      hsInner A (B - C) = hsInner A B - hsInner A C := by
    rw [hsInner, mul_sub]
    --> ⊢ trace (star A * B - star A * C) = hsInner A B - hsInner A C
    exact (hA.star.isTraceClass_mul hB).trace_sub (hA.star.isTraceClass_mul hC)
  have smul (A B : H →L[ℂ] H) (c : ℂ) : hsInner A (c • B) = c * hsInner A B := by
    rw [hsInner, mul_smul_comm, trace_smul, hsInner]
  rw [sub (hA.sub hC) hB hD, ← conj_hsInner B (A - C), ← conj_hsInner D (A - C), sub hB hA hC,
    sub hD hA hC, sub hC hB (hD.smul _), sub hD hA (hC.smul _), smul, smul]
  --> ⊢ hsInner A B = (starRingEnd ℂ) (hsInner B A - hsInner B C) - (starRingEnd ℂ) (hsInner D A - hsInner D C) + (hsInner C B - 2⁻¹ * hsInner C D) + (starRingEnd ℂ) (hsInner D A - 2⁻¹ * hsInner D C)
  simp only [map_sub, map_mul, conj_hsInner, map_inv₀, map_ofNat]
  --> ⊢ hsInner A B = hsInner A B - hsInner C B - (hsInner A D - hsInner C D) + (hsInner C B - 2⁻¹ * hsInner C D) + (hsInner A D - 2⁻¹ * hsInner C D)
  ring

end HilbertSchmidt

/-- The Cauchy-Schwarz inequality. -/
theorem norm_integral_mul_le_of_normLe (hf : NormLe volume f s) (hφ : NormLe volume φ s') :
    ‖∫ x, f x * φ x‖ ≤ s * s' := by
  have key {f s} (hf : NormLe volume f s) : ∃ v : Orbital, v.toFun =ᵐ[volume] f ∧ ‖v‖ ≤ s :=
    (Orbital.exists_toFun_eq hf.memLp).imp fun v h =>
      ⟨h, le_of_sq_le_sq
        ((v.norm_sq_eq.trans (integral_congr_ae (h.fun_comp (‖·‖ ^ 2)))).trans_le hf.integral_le)
        hf.nonneg⟩
  obtain ⟨⟨v, p, q⟩, w, p', q'⟩ := And.intro (key hf) (key hφ)
  --> v : Orbital;  p : v.toFun =ᵐ[volume] f;  q : ‖v‖ ≤ s;  w : Orbital;  p' : w.toFun =ᵐ[volume] φ
  --> q' : ‖w‖ ≤ s'
  exact pairing_eq_integral p p' ▸ norm_pairing_le q q'

/-- A local field sees only the diagonal of an amplitude. -/
theorem hsInner_excitation_eq {A : Orbital →L[ℂ] Orbital} (hφ : MemLp φ ⊤) (hi : Integrable φ)
    (hA : IsHS A) (h₀ : ∀ v, fermiProj kF (A v) = 0) (hf : HasDiag kF A f) :
    hsInner (excitation kF φ) A = ∫ t, conj (φ t) * f t := by
  obtain ⟨v, hv, e⟩ := hf
  --> v : Space → Orbital;  hv : HasRows A v;  e : ∀ (t : Space), ⟪v t, fermiVec (↑kF) t⟫ = f t
  have h := hsInner_eq_integral_rows ((isHS_mulOp_fermiProj kF hφ hi).mul_right 1) hA
    (hasRows_sandwich hφ kF 1) hv
  --> h : hsInner (mulOp φ * fermiProj ↑kF * 1) A = ∫ (t : Space), ⟪v t, (starRingEnd ℂ) (φ t) • (star 1) (fermiVec (↑kF) t)⟫
  rw [excitation, ← (isStarProjection_fermiProj kF).one_sub.isSelfAdjoint.star_eq,
    ← hsInner_mul_right, one_sub_mul, show fermiProj kF * A = 0 from ContinuousLinearMap.ext h₀,
    sub_zero]
  --> ⊢ hsInner (mulOp φ * fermiProj ↑kF) A = ∫ (t : Space), (starRingEnd ℂ) (φ t) * f t
  simpa [inner_smul_right, e] using h

namespace IsLocal

variable (H : IsLocal kF u ζ ρ s S η n ε)
include H

theorem isGentle : IsGentle kF u s := ⟨H.weak, H.norm_le⟩

theorem isHS : IsHS (amplitude kF u) := (H.weak.isHS kF).mul_right _

theorem isHS_field : IsHS (excitation kF ζ) := isHS_excitation kF H.bounded H.integrable

variable (H' : IsLocal kF v ζ' ρ' s' S' η' n' ε')
include H'

/-- A local field sees only the density of the other dipole's amplitude. -/
theorem norm_hsInner_sub_le :
    ‖hsInner (excitation kF ζ) (amplitude kF v - (2⁻¹ : ℂ) • excitation kF ζ') -
      ∫ t, conj (ζ t) * ρ' t‖ ≤ n * ε' := by
  obtain ⟨f, p, q⟩ := H'.diagonal
  --> f : Space → ℂ;  p : HasDiag (↑kF) (amplitude (↑kF) v - 2⁻¹ • excitation (↑kF) ζ') f
  --> q : NormLe volume (fun t => f t - ρ' t) ε'
  have hs := H'.isHS.sub (H'.isHS_field.smul 2⁻¹)
  --> hs : IsHS (amplitude (↑kF) v - 2⁻¹ • excitation (↑kF) ζ')
  have hf := (p.normLe hs.hsLe).memLp
  --> hf : MemLp f 2 volume
  have i {f : Space → ℂ} (h : MemLp f 2 volume) : Integrable (fun t => conj (ζ t) * f t) volume :=
    H.size.conjugate.memLp.integrable_mul h
  rw [hsInner_excitation_eq H.bounded H.integrable hs
      (fun v => by simp [fermiProj_amplitude, fermiProj_excitation]) p,
    ← integral_sub (i hf) (i (sub_sub_cancel f ρ' ▸ hf.sub q.memLp))]
  --> ⊢ ‖∫ (a : Space), (starRingEnd ℂ) (ζ a) * f a - (starRingEnd ℂ) (ζ a) * ρ' a‖ ≤ n * ε'
  simpa only [mul_sub] using norm_integral_mul_le_of_normLe H.size.conjugate q

/-- **The overlap of two kicked seas**, given an estimate `z` for that of the nonlocal parts. The
logarithm of `det (1 + X)` has the first term `K`, and the rest `-δ`. -/
theorem exists_jointLog {μ : ℝ} {z : ℂ} (h : s * s' < 1)
    (hz : ‖hsInner (amplitude kF u - excitation kF ζ) (amplitude kF v - excitation kF ζ') - z‖ ≤
      μ) :
    letI X := star (amplitude kF u) * amplitude kF v
    ∃ K δ, seaDet kF (fun x => conj (u x) * v x) =
        seaDet kF (fun x => conj (u x)) * Complex.exp (K - δ) * seaDet kF v ∧
      ‖K - ((∫ t, conj (ζ t) * ρ' t) + (∫ t, conj (ρ t) * ζ' t) + z)‖ ≤ μ + n * ε' + n' * ε ∧
      (‖δ‖ ≤ hsNorm X ^ 2 / (2 * (1 - s * s')) ∧
        ‖δ - trace (X ^ 2) / 2‖ ≤ hsNorm X ^ 2 * (s * s') / (3 * (1 - s * s'))) ∧
      hsNorm X ^ 2 ≤ S * S' := by
  obtain ⟨hM, -, e⟩ := H.weak.conjugate.seaDet_mul kF H'.weak.1 (R := star (seaInverse kF u))
    (by rw [← star_toeplitz kF H.weak.memLp, ← star_mul, H.weak.inverse_mul, star_one])
    H'.weak.inverse_mul
  --> hM : IsTraceClass (star (seaInverse (↑kF) u) * star (excitation ↑kF fun x => (starRingEnd ℂ) ((starRingEnd ℂ) (u x))) * (excitation (↑kF) v * seaInverse (↑kF) v))
  --> e : (seaDet ↑kF fun x => (starRingEnd ℂ) (u x) * v x) = (seaDet ↑kF fun x => (starRingEnd ℂ) (u x)) * fredholmDet (1 + star (seaInverse (↑kF) u) * star (excitation ↑kF fun x => (starRingEnd ℂ) ((starRingEnd ℂ) (u x))) * (excitation (↑kF) v * seaInverse (↑kF) v)) * seaDet (↑kF) v
  simp only [Complex.conj_conj, ← star_mul] at hM e
  --> hM : IsTraceClass (star ((excitation ↑kF fun x => u x) * seaInverse (↑kF) u) * …)
  --> e : … = … * fredholmDet (1 + star ((excitation ↑kF fun x => u x) * seaInverse (↑kF) u) * …) * seaDet (↑kF) v
  obtain ⟨δ, p, q⟩ :=
    hM.exists_log_fredholmDet (norm_mul_le_of_le ((norm_star _).trans_le H.norm_le) H'.norm_le) h
  --> δ : ℂ
  --> p : fredholmDet (1 + star ((excitation ↑kF fun x => u x) * seaInverse (↑kF) u) * (excitation (↑kF) v * seaInverse (↑kF) v)) = Complex.exp (trace (star ((excitation ↑kF fun x => u x) * seaInverse (↑kF) u) * (excitation (↑kF) v * seaInverse (↑kF) v)) - δ)
  --> q : ‖δ‖ ≤ hsNorm (star ((excitation ↑kF fun x => u x) * seaInverse (↑kF) u) * (excitation (↑kF) v * seaInverse (↑kF) v)) ^ 2 / (2 * (1 - s * s')) ∧ ‖δ - trace ((star ((excitation ↑kF fun x => u x) * seaInverse (↑kF) u) * (excitation (↑kF) v * seaInverse (↑kF) v)) ^ 2) / 2‖ ≤ hsNorm (star ((excitation ↑kF fun x => u x) * seaInverse (↑kF) u) * (excitation (↑kF) v * seaInverse (↑kF) v)) ^ 2 * (s * s') / (3 * (1 - s * s'))
  have hS := norm_hsInner_le_of_le (hsLe_mul_star H.isHS H.square) (hsLe_mul_star H'.isHS H'.square)
  --> hS : ‖hsInner (amplitude (↑kF) u * star (amplitude (↑kF) u)) (amplitude (↑kF) v * star (amplitude (↑kF) v))‖ ≤ S * S'
  rw [← hsNorm_star_mul_sq H.isHS H'.isHS, Complex.norm_of_nonneg (sq_nonneg _)] at hS
  --> hS : hsNorm (star (amplitude (↑kF) u) * amplitude (↑kF) v) ^ 2 ≤ S * S'
  refine ⟨hsInner (amplitude kF u) (amplitude kF v), δ, p ▸ e,
    le_of_eq_of_le (congrArg _ ?_)
      (norm_add_le_of_le (norm_add_le_of_le hz (H.norm_hsInner_sub_le H'))
        ((Complex.norm_conj _).trans_le (H'.norm_hsInner_sub_le H))), q, hS⟩
  --> ⊢ hsInner (amplitude (↑kF) u) (amplitude (↑kF) v) - … = hsInner (amplitude (↑kF) u - excitation (↑kF) ζ) (amplitude (↑kF) v - excitation (↑kF) ζ') - z + (hsInner (excitation (↑kF) ζ) (amplitude (↑kF) v - 2⁻¹ • excitation (↑kF) ζ') - ∫ (t : Space), (starRingEnd ℂ) (ζ t) * ρ' t) + (starRingEnd ℂ) (hsInner (excitation (↑kF) ζ') (amplitude (↑kF) u - 2⁻¹ • excitation (↑kF) ζ) - ∫ (t : Space), (starRingEnd ℂ) (ζ' t) * ρ t)
  rw [hsInner_eq_of_approx H.isHS H'.isHS H.isHS_field H'.isHS_field, map_sub, ← integral_conj]
  simp only [map_mul, Complex.conj_conj, mul_comm (ζ' _)]
  ring

-- Left out here: 8 repetitive declarations (IsTransported, transport_surjective, opNorm_transport_le, …, hsLe).
end IsLocal
end Jellium.TwoSided
end Jellium.Upper.TwoSided.JointDet
section Jellium.Upper.Dipoles.Moving
open MeasureTheory Jellium.Kick Jellium.Math
open scoped Shortcuts ComplexConjugate ComplexInnerProductSpace
namespace Jellium.Dipoles
variable {kF : ℝ} {u ζ ρ : Space → ℂ} {h h' : Orbital} {s S η n ε δ : ℝ} {y : Space}
  (g : RigidMotion)

theorem isTransported_excitation (hu : MemLp u ⊤) :
    IsTransported g (excitation kF u) (excitation kF fun x => u (g.symm x)) := fun v => by
  --> ⊢ (excitation kF fun x => u ((AffineIsometryEquiv.symm g) x)) ((transport g) v) = (transport g) ((excitation kF u) v)
  simp only [excitation_apply, fermiProj_transport, mulOp_transport _ g hu, (transport g).map_sub]

theorem isTransported_toeplitz (hu : MemLp u ⊤) :
    IsTransported g (toeplitz kF u) (toeplitz kF fun x => u (g.symm x)) := fun v => by
  --> ⊢ (toeplitz kF fun x => u ((AffineIsometryEquiv.symm g) x)) ((transport g) v) = (transport g) ((toeplitz kF u) v)
  simp only [toeplitz_apply, fermiProj_transport, mulOp_transport _ g hu, (transport g).map_sub,
    (transport g).map_add]

/-- A moved weak kick is weak. -/
theorem isWeakKick_motion (hu : IsWeakKick kF u) : IsWeakKick kF fun x => u (g.symm x) :=
  ⟨⟨fun _ => hu.norm_eq _,
      (measurePreserving_motion _).integrable_comp_of_integrable hu.1.integrable⟩,
    (pow_le_pow_left₀
      (norm_nonneg _) ((isTransported_excitation g hu.memLp).norm_le le_rfl) 2).trans_lt hu.norm_lt⟩

/-- The amplitude moves with the kick. -/
theorem isTransported_amplitude (hu : IsWeakKick kF u) :
    IsTransported g (amplitude kF u) (amplitude kF fun x => u (g.symm x)) :=
  (isTransported_excitation g hu.memLp).mul fun v => by
    --> ⊢ (seaInverse kF fun x => u ((AffineIsometryEquiv.symm g) x)) ((transport g) v) = (transport g) ((seaInverse kF u) v)
    rw [eq_comm, ← seaInverse_toeplitz (isWeakKick_motion g hu) (transport g _),
      isTransported_toeplitz g hu.memLp, toeplitz_seaInverse hu]

end Jellium.Dipoles

end Jellium.Upper.Dipoles.Moving

section Jellium.Upper.Growth.Symmetry

/-!
# Kicks and their moments under rigid motions

The Fermi sea is invariant under rigid motions, and the pair function is radial. So if we move a
dipole, its kick moves with it, and its density matrices don't change (`seaMoment_comp_motion`,
`green_motion`).
-/

open MeasureTheory Jellium.Kick Jellium.Dipoles Jellium.Math
open scoped Shortcuts

namespace Jellium.Growth

variable {kF : ℝ}

/-- `f` is integrable, and depends only on the distance from the origin. -/
def IsCentral (f : Space → ℝ) : Prop := Integrable f ∧ ∀ x y, ‖x‖ = ‖y‖ → f x = f y

variable {f : Space → ℝ} {u : Space → ℂ} (g : RigidMotion) (x y : Space) (A B : Dipole)

theorem IsCentral.comm (h : IsCentral f) : f (x - y) = f (y - x) := h.2 _ _ (norm_sub_rev x y)

theorem IsCentral.motion (h : IsCentral f) : f (g x - g y) = f (x - y) :=
  h.2 _ _ (by simpa only [dist_eq_norm] using g.dist_map x y)

theorem IsCentral.kick_motion (h : IsCentral f) :
    dipoleKick f (g A.1, g A.2) = fun z => dipoleKick f A (g.symm z) := by
  ext z; simp only [dipoleKick, ← h.motion g (g.symm z), g.apply_symm_apply]

theorem isTransported_seaInverse (hu : IsWeakKick kF u) :
    IsTransported g (seaInverse kF u) (seaInverse kF fun x => u (g.symm x)) := fun v => by
  --> ⊢ (seaInverse kF fun x => u ((AffineIsometryEquiv.symm g) x)) ((transport g) v) = (transport g) ((seaInverse kF u) v)
  rw [eq_comm, ← seaInverse_toeplitz (isWeakKick_motion g hu) (transport g _),
    isTransported_toeplitz g hu.memLp, toeplitz_seaInverse hu]

/-- The moments of the sea are invariant under rigid motions, even for a complex phase. -/
theorem seaMoment_comp_motion (hu : Integrable (u · - 1)) {k : ℕ} (x y : Fin k → Space) :
    seaMoment kF (u <| g ·) x y = seaMoment kF u (g <| x ·) (g <| y ·) := by
  have hm := measurePreserving_motion g
  --> hm : MeasurePreserving (⇑g) volume volume
  have he := isFrame_fermiVec kF
  --> he : IsFrame (fermiVec kF) (fermiKernel kF 0)
  rw [seaMoment, ← he.frameMoment_congr (u := (u <| g ·)) (f := (fermiVec kF <| g ·))
    (hm.integrable_comp_of_integrable hu) x y
    ⟨he.measurable.comp_measurable hm.1, fun _ => he.norm_sq_le _⟩
    fun x y => by simp only [← transport_fermiVec, inner_transport]]
  --> ⊢ frameMoment volume (fun x => fermiVec kF (g x)) (fun x => u (g x)) x y = …
  simp only [seaMoment, frameMoment, mixture]
  --> ⊢ (minorDet (1 + ∫ (x : Space), (u (g x) - 1) • ketBra (fermiVec kF (g x)) (fermiVec kF (g x)) ∂volume) (fun j => fermiVec kF (g (x j))) fun j => fermiVec kF (g (y j))) = minorDet (1 + ∫ (x : Space), (u x - 1) • ketBra (fermiVec kF x) (fermiVec kF x)) (fun j => fermiVec kF (g (x j))) fun j => fermiVec kF (g (y j))
  conv_rhs => rw [← integral_motion g]

/-- An entry doesn't change if we move the kick and both holes together. -/
theorem green_motion (hu : IsWeakKick kF u) :
    green kF (fun z => u (g.symm z)) (g x) (g y) = green kF u x y := by
  rw [green, ← transport_freeHole, ← transport_freeHole, isTransported_seaInverse g hu,
    pairing_transport, green]

end Jellium.Growth

end Jellium.Upper.Growth.Symmetry

section Jellium.Upper.TwoSided.Moving

/-!
# Moving a solved dipole

All that we know about the kick of a dipole in standard position moves rigidly with it. So we need
to solve the sea only once for each length and spin.
-/

open MeasureTheory Jellium.Kick Jellium.Math Jellium.Dipoles
open scoped Shortcuts ComplexConjugate ComplexInnerProductSpace

namespace Jellium.TwoSided

variable {kF : Fermi} {u ζ ρ : Space → ℂ} {h h' : Orbital} {s S η n ε δ : ℝ} {y : Space}
  (g : RigidMotion)

section IsTransported

variable {g} {A B A' B' : Orbital →L[ℂ] Orbital} (hA : IsTransported g A B)
include hA

theorem _root_.Jellium.Dipoles.IsTransported.sub (h : IsTransported g A' B') :
    IsTransported g (A - A') (B - B') :=
  fun v => congr($(hA v) - $(h v)).trans ((transport g).map_sub ..).symm

theorem _root_.Jellium.Dipoles.IsTransported.smul (c : ℂ) : IsTransported g (c • A) (c • B) :=
  fun v => congr(c • $(hA v)).trans ((transport g).map_smul ..).symm

/-- The diagonal moves with the operator. -/
theorem _root_.Jellium.Dipoles.IsTransported.hasDiag :
    HasDiag kF A ρ → HasDiag kF B fun x => ρ (g.symm x) := by
  rintro ⟨v, hv, e⟩
  --> v : Space → Orbital;  hv : HasRows A v;  e : ∀ (t : Space), ⟪v t, fermiVec (↑kF) t⟫ = ρ t
  refine ⟨fun x => transport g (v (g.symm x)),
    ⟨(transport g).continuous.comp_aestronglyMeasurable
        (hv.measurable.comp_measurePreserving (measurePreserving_motion g.symm)),
      (transport_surjective g).forall.2 fun w => ?_⟩, fun x => ?_⟩
  --> w : Orbital
  --> ⊢ (B ((transport g) w)).toFun =ᵐ[volume] fun t => ⟪(transport g) (v ((AffineIsometryEquiv.symm g) t)), (transport g) w⟫
  · simpa only [hA w, inner_transport] using toFun_transport g (hv.eq w)
  --> x : Space
  --> ⊢ ⟪(fun x => (transport g) (v ((AffineIsometryEquiv.symm g) x))) x, fermiVec (↑kF) x⟫ = (fun x => ρ ((AffineIsometryEquiv.symm g) x)) x
  · simp only [← e, ← inner_transport (v _) _ g, transport_fermiVec, g.apply_symm_apply]

end IsTransported

theorem normLe_motion (h : NormLe volume u s) : NormLe volume (fun x => u (g x)) s :=
  ⟨memLp_motion g h.memLp, integral_motion g (‖u ·‖ ^ 2) ▸ h.le⟩

theorem isNear_transport : IsNear kF (transport g h) (g y) δ ↔ IsNear kF h y δ := by
  simp only [IsNear, ← norm_sub_eq_zero_iff (a := fermiProj kF _), ← transport_freeHole]
  --> ⊢ (‖(fermiProj ↑kF) ((transport g) h) - (transport g) h‖ = 0 ∧ δ ≤ 1 / 4 ∧ ∃ α, ‖α‖ ≤ 1 ∧ ‖(transport g) h - α • (transport g) (freeHole (↑kF) y)‖ ≤ δ) ↔ ‖(fermiProj ↑kF) h - h‖ = 0 ∧ δ ≤ 1 / 4 ∧ ∃ α, ‖α‖ ≤ 1 ∧ ‖h - α • freeHole (↑kF) y‖ ≤ δ
  simp only [fermiProj_transport, ← (transport g).map_smul, ← (transport g).map_sub, norm_transport]

/-- The dressed holes move with the dipole. -/
theorem AreDressed.transport {A : Dipole} (H : AreDressed kF u A h h' s δ ε) (hu : MemLp u ⊤) :
    AreDressed kF
      (fun x => u (g.symm x)) (g A.1, g A.2) (transport g h) (transport g h') s δ ε where
  near := H.near.imp (isNear_transport g).2 (isNear_transport g).2
  solve := by
    --> ⊢ ‖(toeplitz ↑kF fun x => u ((AffineIsometryEquiv.symm g) x)) ((Dipoles.transport g) h) - freeHole ↑kF (g A.1, g A.2).1‖ ≤ ε ∧ ‖(toeplitz ↑kF fun x => u ((AffineIsometryEquiv.symm g) x)) ((Dipoles.transport g) h') - freeHole ↑kF (g A.1, g A.2).2‖ ≤ ε
    simpa only [isTransported_toeplitz g hu _, ← transport_freeHole,
      ← (Dipoles.transport g).map_sub, norm_transport] using H.solve
  entry := by simpa only [mulOp_transport _ g hu, pairing_transport] using H.entry

/-- The local approximation of the amplitude moves with the kick. -/
theorem IsLocal.move (H : IsLocal kF u ζ ρ s S η n ε) :
    IsLocal kF (fun x => u (g.symm x)) (fun x => ζ (g.symm x)) (fun x => ρ (g.symm x)) s S η n ε :=
  have hZ := isTransported_amplitude g H.weak
  have hζ := isTransported_excitation g H.bounded
  have ⟨_, p, q⟩ := H.diagonal
  ⟨isWeakKick_motion g H.weak, hZ.norm_le H.norm_le, (hZ.adjoint.mul hZ).hsLe H.square,
    memLp_motion _ H.bounded,
    (measurePreserving_motion _).integrable_comp_of_integrable H.integrable, normLe_motion _ H.size,
    (hZ.sub hζ).hsLe H.nonlocal, _, (hZ.sub (hζ.smul _)).hasDiag p, normLe_motion g.symm q⟩

section

variable {kF : Fermi} {h : Orbital} {y : Space}

theorem IsNear.norm_le {h : Orbital} {y : Space} {δ : ℝ} : IsNear kF h y δ → ‖h‖ ≤ 1 + δ := by
  rintro ⟨-, -, α, p, q⟩
  --> α : ℂ;  p : ‖α‖ ≤ 1;  q : ‖h - α • freeHole (↑kF) y‖ ≤ δ
  grw [norm_le_insert' h (α • freeHole kF y), q, norm_smul, norm_freeHole_le, p, one_mul]

end

end Jellium.TwoSided

end Jellium.Upper.TwoSided.Moving

section Jellium.Upper.Growth.Connected

/-!
# The two-body density matrix is symmetric, and invariant under rigid motions

So the integral over two dipoles needs only their lengths, their distance and three angles, and only
one order of the two lengths.
-/

open MeasureTheory Jellium.Kick Jellium.Dipoles Jellium.Math Jellium.TwoSided
open scoped Shortcuts

namespace Jellium.Growth

variable {kF kF' : ℕ → Fermi} {τ : ℕ} {u : Space → ℂ} (g : RigidMotion) (x : Space) (A B : Dipole)

variable {J : ℕ → Space → ℝ} (hJ : ∀ s < 3, IsCentral (J s))
include hJ

theorem isCentral_bySpins (σ τ : Bool) : IsCentral (bySpins J σ τ) := hJ _ (by split_ifs <;> decide)

/-- The two dipoles may be exchanged. -/
theorem spinConnected_symm (h : RelativeSpin kF kF' τ) :
    spinConnected kF J τ A B = spinConnected kF' J τ B A ∧
    coherent kF J τ A B = coherent kF' J τ B A := by
  obtain ⟨lt, own, other⟩ := h
  --> lt : τ < 2;  own : kF' 0 = kF τ;  other : kF' 1 = kF (1 - τ)
  have h₁ : noise (J 2) B A = noise (J 2) A B := by
    simp only [noise, (hJ 2 (by decide)).comm B.1, (hJ 2 (by decide)).comm B.2]; /-> ⊢ J 2 (A.1 - B.1) - J 2 (A.2 - B.1) - J 2 (A.1 - B.2) + J 2 (A.2 - B.2) = J 2 (A.1 - B.1) - J 2 (A.1 - B.2) - J 2 (A.2 - B.1) + J 2 (A.2 - B.2) -/ ring
  have h₂ (k u) : seaMoment k u ![B.1, A.1] ![B.2, A.2] =
      seaMoment k u ![A.1, B.1] ![A.2, B.2] := by
    simp only [seaMoment, frameMoment, minorDet, Matrix.cons_val_zero, Matrix.cons_val_succ]
    rw [add_right_comm, sub_sub_sub_comm]
  simp only [spinConnected, upAndDown, meteredConnected, coherent, damped, kickedGamma₁,
    kickedGamma₂, h₁, h₂, (isCentral_bySpins hJ _ _).comm A.1, (isCentral_bySpins hJ _ _).comm A.2,
    mul_comm (dipoleKick _ B _)]
  interval_cases τ <;>
    simp (disch := decide) only [bySpins, ite_eq_left, ite_eq_right, Nat.reduceSub, own, other] <;>
    constructor <;> ring

/-- The state is homogeneous and isotropic. -/
theorem spinConnected_invariant (hτ : τ < 2) :
    spinConnected kF J τ (g A.1, g A.2) (g B.1, g B.2) = spinConnected kF J τ A B ∧
    coherent kF J τ (g A.1, g A.2) (g B.1, g B.2) = coherent kF J τ A B := by
  have h (s hs) := isKick_dipoleKick (hJ s hs).1
  --> h : ∀ s < 3, ∀ (d : Dipole), IsKick (dipoleKick (J s) d)
  have one (k n s hs A) := seaMoment_comp_motion (kF := k) (k := n) g.symm (h s hs A).integrable
  --> one : ∀ (k : ℝ) (n s : ℕ), s < 3 → ∀ (A : Dipole) (x y : Fin n → Space), seaMoment k (fun x => dipoleKick (J s) A ((AffineIsometryEquiv.symm g) x)) x y = seaMoment k (dipoleKick (J s) A) (fun x_1 => (AffineIsometryEquiv.symm g) (x x_1)) fun x => (AffineIsometryEquiv.symm g) (y x)
  have two (k n s hs t ht) :=
    seaMoment_comp_motion (kF := k) (k := n) g.symm ((h s hs A).mul (h t ht B)).integrable
  --> two : ∀ (k : ℝ) (n s : ℕ), s < 3 → ∀ t < 3, ∀ (x y : Fin n → Space), seaMoment k (fun x => dipoleKick (J s) A ((AffineIsometryEquiv.symm g) x) * dipoleKick (J t) B ((AffineIsometryEquiv.symm g) x)) x y = seaMoment k (fun x => dipoleKick (J s) A x * dipoleKick (J t) B x) (fun x_1 => (AffineIsometryEquiv.symm g) (x x_1)) fun x => (AffineIsometryEquiv.symm g) (y x)
  have cons {k} (x) (v : Fin k → Space) :
      (g.symm <| Matrix.vecCons x v ·) = Matrix.vecCons (g.symm x) (g.symm <| v ·) :=
    Fin.comp_cons _ _ _
  simp (disch := grind) only [spinConnected, meteredConnected, coherent, damped, kickedGamma₁,
    kickedGamma₂, bySpins, noise, seaDet, cons, fun s hs => (hJ s hs).motion, g.symm_apply_apply,
    fun s hs => (hJ s hs).kick_motion, one, two, and_self, Matrix.empty_eq fun _ => g.symm _]

end Jellium.Growth

end Jellium.Upper.Growth.Connected

section Jellium.Upper.TwoSided.Media

/-!
# The exchange of several quanta

Two dipoles kick three independent *media*: the two seas and the meter. In each of them the mean of
both kicks is `1 + p` times the product of their means. So for each spin, the `coherent` part is
proportional to `∏ (1 + p) - 1`. As a kernel, `p - p²` is below the overlap of a single quantum,
whose energy is easy. What remains, `several`, is of second order in the `p`. It has a short range,
and is integrated together with the `residual`.

That decomposition is `coherent_eq_several`.
-/

open Finset Real Jellium.Kick Jellium.Math Jellium.Growth Jellium.Dipoles
open scoped Shortcuts ComplexConjugate

noncomputable section

namespace Jellium.TwoSided

/-- The functions `J s` and `J t` can act on the same medium. -/
abbrev OneMedium (s t : ℕ) : Prop := s < 2 ∧ t < 2 ∨ s = 2 ∧ t = 2

/-- The dipole `A` has the length `d`. -/
def HasLength (A : Dipole) (d : ℝ) : Prop := ∃ g, dipole g d = A

/-- `∏ (1 + p) - 1 - ∑ (p - p²)`, for three numbers `p`. -/
def severalPoly {R : Type} [Semiring R] (x y z : R) : R :=
  x * (x + (y + z) + y * z) + (y * (y + z) + z * z)

section Definitions

variable (kF : Fermi) (seas : ℕ → Fermi) (J : ℕ → Space → ℝ) (d d' : ℝ) (s t τ : ℕ) (A B : Dipole)

/-- The mean of the kick that a dipole gives to the sea `kF` (`s < 2`) or to the meter. -/
def meanKick : ℂ := if s < 2 then seaDet kF (dipoleKick (J s) A) else exp (-noise (J 2) A A / 2)

/-- The mean of all the kicks of a dipole of length `d`. -/
def ownDet : ℂ :=
  letI mean (s : ℕ) := meanKick (seas s) J s (upright d)
  mean 2 * (mean 0 * mean 1)

/-- The mean of the product of two kicks on one medium. -/
def jointKick : ℂ :=
  if s < 2 then seaDet kF fun z => dipoleKick (J s) A z * dipoleKick (J t) B z
  else exp (-noise (J 2) A A / 2 + -noise (J 2) B B / 2 + -noise (J 2) A B)

/-- The relative covariance `p` of two kicks on one medium, if the dipoles have the lengths `d` and
`d'`. -/
def kinship : ℂ :=
  (meanKick kF J s (upright d) * meanKick kF J t (upright d'))⁻¹ *
    (jointKick kF J s t A B - meanKick kF J s A * meanKick kF J t B)

/-- A majorant of the terms with several quanta, for the relative spin `τ`. -/
def several : ℂ :=
  letI p (s t : ℕ) := kinship (seas s) J d d' s t A B
  severalPoly (p 0 τ) (p 1 (1 - τ)) (p 2 2)

/-- What we integrate over a grid of distances and angles. The terms with several quanta have the
weight `w`. -/
def gridded (w : ℝ) : ℂ := residual seas J τ A B + w * several seas J d d' τ A B

end Definitions

variable {kF kF' : Fermi} {seas seas' : ℕ → Fermi} {J : ℕ → Space → ℝ} {d d' : ℝ}
  {s t τ : ℕ} {A B : Dipole}

/-- Reversing a dipole keeps its length. -/
theorem HasLength.swap : HasLength A d → HasLength A.swap d := by
  rintro ⟨g, rfl⟩
  --> g : RigidMotion  ⊢ HasLength (Prod.swap (dipole g d)) d
  exact ⟨(LinearIsometryEquiv.neg ℝ).toAffineIsometryEquiv.trans g, by
    --> ⊢ dipole ((LinearIsometryEquiv.neg ℝ).toAffineIsometryEquiv.trans g) d = Prod.swap (dipole g d)
    simp [dipole, upright, onAxis, neg_div, PiLp.single_neg]⟩

theorem dipoleKick_reverse (f : Space → ℝ) (A : Dipole) :
    dipoleKick f A.swap = fun z => conj (dipoleKick f A z) := by
  ext; simp only [dipoleKick, conj_cis, neg_sub, Prod.fst_swap, Prod.snd_swap]

theorem noise_reverse (C : Space → ℝ) (A B : Dipole) :
    noise C A B.swap = -noise C A B ∧ noise C A.swap B = -noise C A B := by
  constructor <;> simp only [noise, Prod.fst_swap, Prod.snd_swap] <;> ring

/-- The meter doesn't depend on the seas. -/
theorem meanKick_congr (h : s < 2 → kF = kF') : meanKick kF J s = meanKick kF' J s :=
  funext fun _ => if_ctx_congr .rfl (h · ▸ rfl) fun _ => rfl

theorem meanKick_ne_zero (h : s < 2 → IsWeakKick kF (dipoleKick (J s) A)) :
    meanKick kF J s A ≠ 0 := by
  unfold meanKick; split_ifs with hs
  --> hs : s < 2  ⊢ seaDet (↑kF) (dipoleKick (J s) A) ≠ 0
  exacts [norm_pos_iff.1 (h hs).norm_seaDet_pos, by simp]

theorem jointKick_point (x : Space) : jointKick kF J s t A (x, x) = meanKick kF J s A := by
  simp [jointKick, meanKick, noise, dipoleKick_point]

/-- The reversed dipole undoes a kick. -/
theorem jointKick_self (A : Dipole) : jointKick kF J s s A A.swap = 1 := by
  simp [jointKick, noise_reverse, dipoleKick, ← cis_add, seaDet_one]

theorem jointKick_meter (A B : Dipole) :
    jointKick kF J 2 2 A B = meanKick kF J 2 A * .exp (-noise (J 2) A B) * meanKick kF J 2 B := by
  simp [jointKick, meanKick, exp_add, mul_right_comm]

/-- The three media are independent. -/
theorem coherent_eq_sub (hτ : τ < 2) (A B : Dipole) :
    letI joint (s t : ℕ) := jointKick (seas s) J s t A B
    letI apart (s t : ℕ) := meanKick (seas s) J s A * meanKick (seas s) J t B
    coherent seas J τ A B =
      joint 0 τ * joint 1 (1 - τ) * joint 2 2 - apart 0 τ * apart 1 (1 - τ) * apart 2 2 := by
  simp (disch := omega) only [coherent, damped, jointKick, meanKick, ite_eq_left, ite_eq_right,
    exp_add, Complex.ofReal_mul]
  ring

variable (hJ : ∀ s < 3, IsCentral (J s))
include hJ

theorem jointKick_comm (h : OneMedium s t) : jointKick kF J t s B A = jointKick kF J s t A B := by
  have even := (hJ 2 (by decide)).comm
  --> even : ∀ (x y : Space), J 2 (x - y) = J 2 (y - x)
  refine if_congr (by omega) (by simp only [mul_comm]) (congrArg (fun x => (exp x : ℂ)) ?_)
  --> ⊢ -noise (J 2) B B / 2 + -noise (J 2) A A / 2 + -noise (J 2) B A = -noise (J 2) A A / 2 + -noise (J 2) B B / 2 + -noise (J 2) A B
  simp only [noise, even A.1, even A.2 B.1, even A.2 B.2]
  ring

theorem jointKick_invariant (hs : s < 3) (ht : t < 3) (A B : Dipole) :
    (∀ g : RigidMotion, jointKick kF J s t (g A.1, g A.2) (g B.1, g B.2) = jointKick kF J s t A B) ∧
    jointKick kF J s t A.swap B.swap = conj (jointKick kF J s t A B) := by
  have h := (isKick_dipoleKick (hJ s hs).1 A).mul (isKick_dipoleKick (hJ t ht).1 B)
  --> h : IsKick fun x => dipoleKick (J s) A x * dipoleKick (J t) B x
  refine ⟨fun g => ?_, ?_⟩
  --> g : RigidMotion  ⊢ jointKick kF J s t (g A.1, g A.2) (g B.1, g B.2) = jointKick kF J s t A B
  · simp only [jointKick, noise, (hJ 2 (by decide)).motion, (hJ s hs).kick_motion, seaDet,
      (hJ t ht).kick_motion, seaMoment_comp_motion _ h.2, Matrix.empty_eq fun _ => g.symm _]
  --> ⊢ jointKick kF J s t (Prod.swap A) (Prod.swap B) = (starRingEnd ℂ) (jointKick kF J s t A B)
  · simp only [jointKick, noise_reverse, neg_neg, dipoleKick_reverse, map_mul, seaDet,
      ← h.seaMoment_conj kF, apply_ite conj, Complex.conj_ofReal]

theorem meanKick_invariant (hs : s < 3) (A : Dipole) :
    (∀ g : RigidMotion, meanKick kF J s (g A.1, g A.2) = meanKick kF J s A) ∧
    meanKick kF J s A.swap = conj (meanKick kF J s A) := by
  simpa only [Prod.swap_prod_mk, jointKick_point] using
    jointKick_invariant (kF := kF) hJ hs hs A (0, 0)

theorem HasLength.meanKick_eq (h : HasLength A d) (hs : s < 3) :
    meanKick kF J s A = meanKick kF J s (upright d) :=
  h.elim fun g e => e ▸ (meanKick_invariant hJ hs _).1 g

theorem conj_meanKick (hs : s < 3) :
    conj (meanKick kF J s (upright d)) = meanKick kF J s (upright d) :=
  (meanKick_invariant hJ hs _).2.symm.trans ((HasLength.swap ⟨1, rfl⟩).meanKick_eq hJ hs)

/-- The strength of a kick depends only on the length of the dipole. -/
theorem HasLength.isGentle {a : ℝ} (h : HasLength A d) (hs : s < 3)
    (H : IsGentle kF (dipoleKick (J s) (upright d)) a) : IsGentle kF (dipoleKick (J s) A) a := by
  obtain ⟨g, rfl⟩ := h
  --> g : RigidMotion  ⊢ IsGentle (↑kF) (dipoleKick (J s) (dipole g d)) a
  rw [dipole, (hJ s hs).kick_motion]
  --> ⊢ IsGentle (↑kF) (fun z => dipoleKick (J s) (upright d) ((AffineIsometryEquiv.symm g) z)) a
  exact ⟨isWeakKick_motion g H.1, (isTransported_amplitude g H.1).norm_le H.2⟩

section Lengths

variable (hA : HasLength A d) (hB : HasLength B d')
include hA hB

/-- The relative covariance, from a factorised joint mean. -/
theorem kinship_eq {D : ℂ} (ne : meanKick kF J s (upright d) ≠ 0)
    (ne' : meanKick kF J t (upright d') ≠ 0) (h : OneMedium s t)
    (e : jointKick kF J s t A B = meanKick kF J s A * D * meanKick kF J t B) :
    kinship kF J d d' s t A B = D - 1 := by
  rw [kinship, e, hA.meanKick_eq hJ (by omega), hB.meanKick_eq hJ (by omega), mul_right_comm,
    ← mul_sub_one, inv_mul_cancel_left₀ (mul_ne_zero ne ne')]

/-- The coherent part, sorted by the number of quanta that are exchanged. -/
theorem coherent_eq_several (ne : ∀ s, meanKick (seas s) J s (upright d) ≠ 0)
    (ne' : ∀ s, meanKick (seas' s) J s (upright d') ≠ 0) (h : RelativeSpin seas seas' τ) :
    letI one (s t : ℕ) := kinship (seas s) J d d' s t A B - kinship (seas s) J d d' s t A B ^ 2
    coherent seas J τ A B = ownDet seas J d * ownDet seas' J d' *
      (several seas J d d' τ A B + (one 0 τ + one 1 (1 - τ) + one 2 2)) := by
  have e {s t} (same : t < 2 → seas s = seas' t) : jointKick (seas s) J s t A B =
      meanKick (seas s) J s (upright d) * meanKick (seas s) J t (upright d') *
          kinship (seas s) J d d' s t A B +
        meanKick (seas s) J s A * meanKick (seas s) J t B := by
    rw [kinship, meanKick_congr same, mul_inv_cancel_left₀ (mul_ne_zero (ne s) (ne' t)),
      sub_add_cancel]
  simp only [coherent_eq_sub h.lt, ownDet]
  rw [e fun _ => h.symm.own, e fun _ => h.symm.other, e (by omega), h.own, h.other,
    meanKick_congr (kF := seas' 2) (kF' := seas 2) (by omega)]
  have := h.lt
  --> this : τ < 2  ⊢ (long)
  interval_cases τ <;> simp (disch := decide) only [several, severalPoly, hA.meanKick_eq hJ,
    hB.meanKick_eq hJ, Nat.reduceSub] <;> ring

end Lengths

/-- The two dipoles may be exchanged. -/
theorem several_comm (h : RelativeSpin seas seas' τ) (A B : Dipole) :
    several seas' J d' d τ B A = several seas J d d' τ A B := by
  have e (kF s t) (h : OneMedium s t) : kinship kF J d' d t s B A = kinship kF J d d' s t A B := by
    simp only [kinship, jointKick_comm hJ h, mul_comm]
  have meter : kinship (seas' 2) J d d' 2 2 = kinship (seas 2) J d d' 2 2 := by
    ext; /-> ⊢ kinship (seas' 2) J d d' 2 2 x✝¹ x✝ = kinship (seas 2) J d d' 2 2 x✝¹ x✝ -/ simp only [kinship, jointKick, meanKick, lt_irrefl, ite_false]
  obtain ⟨lt, own, other⟩ := h
  --> lt : τ < 2;  own : seas' 0 = seas τ;  other : seas' 1 = seas (1 - τ)
  interval_cases τ <;>
    simp (disch := decide) only [several, e, severalPoly, Nat.reduceSub, own, other, meter]
  --> lt : 1 < 2;  own : seas' 0 = seas 1;  other : seas' 1 = seas (1 - 1)  ⊢ (long)
  ring

/-- The symmetries under rigid motions, and under exchanging ket and bra. -/
theorem several_invariant (hτ : τ < 2) (A B : Dipole) :
    (∀ g : RigidMotion,
      several seas J d d' τ (g A.1, g A.2) (g B.1, g B.2) = several seas J d d' τ A B) ∧
    several seas J d d' τ A.swap B.swap = conj (several seas J d d' τ A B) := by
  simp (disch := omega) only [several, severalPoly, kinship, jointKick_invariant hJ,
    meanKick_invariant hJ, conj_meanKick hJ, map_add, map_sub, map_mul, map_inv₀, implies_true,
    and_self]

-- Left out here: 27 repetitive declarations (kernelOf, multiplyAtZero, isSchwartz_kernelOf, …, shortRange_avg).
end Jellium.TwoSided
end
end Jellium.Upper.TwoSided.Media
section Jellium.Upper.Kick.Spectral
open MeasureTheory Filter Topology Jellium.Math
open scoped Shortcuts ComplexConjugate ComplexOrder ComplexInnerProductSpace Real
namespace Jellium.Kick
variable {C : ℝ} {f : Dipole → ℂ} {q : Space}

/-- The moments of a measurable family of kicks are measurable and bounded. -/
theorem isBdd_seaMoment {kF : ℝ} {X : Type} [MeasurableSpace X] {u : X → Space → ℂ}
    (hu : ∀ p, IsKick (u p)) (hm : Measurable fun p : X × Space => u p.1 p.2)
    {k : ℕ} {x : X → Fin k → Space} (hx : Measurable x) :
    IsBdd fun p => seaMoment kF (u p) (x p) (x p) := by
  refine ⟨?_, _, fun p => (hu p).norm_seaMoment_le kF _ _⟩
  --> ⊢ Measurable fun p => seaMoment kF (u p) (x p) (x p)
  rw [funext fun p => (hu p).seaMoment_eq_minorDet kF (x p) (x p)]
  -- A Fredholm minor is a limit of finite determinants, whose entries are measurable.
  --> ⊢ Measurable fun p => minorDet (toeplitz kF (u p)) (fun j => fermiVec kF (x p j)) fun j => fermiVec kF (x p j)
  refine measurable_of_tendsto_metrizable' atTop (fun s => ?_)
    (tendsto_pi_nhds.2 fun p => ((hu p).hasDet kF).tendsto_borderedDet _ _)
  --> s : Finset (BasisIndex Orbital)
  --> ⊢ Measurable fun p => borderedDet (finiteSection s (toeplitz kF (u p))) (fun j i => ⟪fixedBasis ↑i, fermiVec kF (x p j)⟫) fun j i => ⟪fermiVec kF (x p j), fixedBasis ↑i⟫
  have h₁ (v : Orbital) : Measurable (⟪fermiVec kF ·, v⟫) := Continuous.measurable (by fun_prop)
  have h₂ (v : Orbital) : Measurable (⟪v, fermiVec kF ·⟫) := Continuous.measurable (by fun_prop)
  simp only [borderedDet, Matrix.det_apply', (hu _).toeplitz_eq, finiteSection, add_apply,
    inner_add_right, (isFrame_fermiVec kF).inner_mixture (hu _).integrable]
  --> ⊢ Measurable fun p => ∑ σ, ↑↑(Equiv.Perm.sign σ) * ∏ i, Matrix.fromBlocks (Matrix.of fun i j => ⟪fixedBasis ↑i, 1 (fixedBasis ↑j)⟫ + ∫ (x : Space), (u p x - 1) * (⟪fermiVec kF x, fixedBasis ↑j⟫ * ⟪fixedBasis ↑i, fermiVec kF x⟫) ∂volume) (Matrix.of fun j i => …).transpose (-Matrix.of …) 0 (σ i) i
  refine Finset.measurable_fun_sum _ fun σ _ =>
    .const_mul (Finset.measurable_fun_prod _ fun j _ => ?_) _
  --> σ : Equiv.Perm (↥s ⊕ Fin k);  x✝¹ : σ ∈ Finset.univ;  j : ↥s ⊕ Fin k;  x✝ : j ∈ Finset.univ
  --> ⊢ Measurable fun p => Matrix.fromBlocks … … … 0 (σ j) j
  rcases σ j with i | i <;> rcases j with j | j <;>
    simp only [Matrix.fromBlocks, Matrix.of_apply, Sum.elim_inl, Sum.elim_inr,
      Matrix.transpose_apply, Matrix.neg_apply]
  --> i j : ↥s;  x✝ : Sum.inl j ∈ Finset.univ  ⊢ Measurable fun p => …
  · exact ((hm.sub_const 1).fun_mul (((h₁ _).fun_mul (h₂ _)).fun_comp
      measurable_snd)).stronglyMeasurable.integral_prod_right'.measurable.const_add _
  --> i : ↥s;  j : Fin k;  x✝ : Sum.inr j ∈ Finset.univ
  --> ⊢ Measurable fun p => ⟪fixedBasis ↑i, fermiVec kF (x p j)⟫
  exacts [(h₂ _).fun_comp hx.eval, ((h₁ _).fun_comp hx.eval).neg, measurable_const]

-- Left out here: 65 repetitive declarations (IsFamily, Charge, IsCharge, …, crossPower_nonneg).
end Jellium.Kick
end Jellium.Upper.Kick.Spectral
section Jellium.Upper.TwoSided.Coherent.Flat
open MeasureTheory Filter Topology Real Jellium.Math Jellium.Dipoles
open scoped Shortcuts ComplexConjugate
noncomputable section
namespace Jellium.TwoSided

/-- Reversing its axis conjugates the charge, and its root mean square is at most `Λ |q|`. -/
structure IsNeutral (ρ : Charge) (Λ : ℝ) : Prop where
  bdd : ρ.Bdd
  reverse n q : ρ (-n) (-q) = conj (ρ n q)
  slope q : NormLe 𝕊 (ρ · q) (Λ * ‖q‖)

/-- The kernel `K` is stationary and integrable, and gives two charges the energy `E`. -/
def HasEnergy (ρ ρ' : Charge) (K : Pose → Pose → ℂ) (E : ℂ) : Prop :=
  ρ.Bdd ∧ ρ'.Bdd ∧ ∃ f, IsFamily f ∧ poseKernel f = K ∧ coupling ρ ρ' f = E

variable {ι : Type} {ρ ρ' : Charge} {f g : Space × Space → Space → ℂ} {K L : Pose → Pose → ℂ}
  {a c Λ Λ' : ℝ}

theorem IsNeutral.nonneg (h : IsNeutral ρ Λ) : 0 ≤ Λ := by simpa using (h.slope Dir.up).nonneg

namespace HasEnergy

variable {E E' : ℂ}

theorem add : HasEnergy ρ ρ' K E → HasEnergy ρ ρ' L E' →
    HasEnergy ρ ρ' (fun x y => K x y + L x y) (E + E') := by
  rintro ⟨h, h', f, hf, rfl, rfl⟩ ⟨-, -, g, hg, rfl, rfl⟩
  --> h : ρ.Bdd;  h' : ρ'.Bdd;  f : Space × Space → Space → ℂ;  hf : IsFamily f
  --> g : Space × Space → Space → ℂ;  hg : IsFamily g
  --> ⊢ HasEnergy ρ ρ' (fun x y => poseKernel f x y + poseKernel g x y) (coupling ρ ρ' f + coupling ρ ρ' g)
  exact ⟨h, h', _, hf.add hg, rfl, coupling_add h h' hf hg⟩

theorem const_mul (h : HasEnergy ρ ρ' K E) (z : ℂ) : HasEnergy ρ ρ' (z * K · ·) (z * E) := by
  obtain ⟨h, h', f, hf, rfl, rfl⟩ := h
  --> h : ρ.Bdd;  h' : ρ'.Bdd;  f : Space × Space → Space → ℂ;  hf : IsFamily f
  --> ⊢ HasEnergy ρ ρ' (fun x1 x2 => z * poseKernel f x1 x2) (z * coupling ρ ρ' f)
  exact ⟨h, h', _, hf.mul (.const z), rfl, coupling_mul z⟩

theorem sub (h : HasEnergy ρ ρ' K E) (h' : HasEnergy ρ ρ' L E') :
    HasEnergy ρ ρ' (fun x y => K x y - L x y) (E - E') := by
  simpa only [neg_one_mul, ← sub_eq_add_neg] using h.add (h'.const_mul (-1))

theorem sum {S : Finset ℕ} {K : ℕ → Pose → Pose → ℂ} {E : ℕ → ℂ} (hS : S.Nonempty)
    (h : ∀ p ∈ S, HasEnergy ρ ρ' (K p) (E p)) :
    HasEnergy ρ ρ' (fun x y => ∑ p ∈ S, K p x y) (∑ p ∈ S, E p) := by
  induction hS using Finset.Nonempty.cons_induction with
  --> a✝ : ℕ;  h : ∀ p ∈ {a✝}, HasEnergy ρ ρ' (K p) (E p)
  --> ⊢ HasEnergy ρ ρ' (fun x y => ∑ p ∈ {a✝}, K p x y) (∑ p ∈ {a✝}, E p)
  | singleton => simpa using h
  | cons p _ _ _ ih =>
    --> p : ℕ;  h✝ : p ∉ s✝;  hs✝ : s✝.Nonempty
    --> ih : (∀ p ∈ s✝, HasEnergy ρ ρ' (K p) (E p)) → HasEnergy ρ ρ' (fun x y => ∑ p ∈ s✝, K p x y) (∑ p ∈ s✝, E p)
    --> h : ∀ p_1 ∈ Finset.cons p s✝ h✝, HasEnergy ρ ρ' (K p_1) (E p_1)
    --> ⊢ HasEnergy ρ ρ' (fun x y => ∑ p ∈ Finset.cons p s✝ h✝, K p x y) (∑ p ∈ Finset.cons p s✝ h✝, E p)
    rw [Finset.forall_mem_cons] at h
    --> h : HasEnergy ρ ρ' (K p) (E p) ∧ ∀ x ∈ s✝, HasEnergy ρ ρ' (K x) (E x)
    simpa only [Finset.sum_cons] using h.1.add (ih h.2)

end HasEnergy

/-! ### Wave packets -/

section Blurred

variable (ha : 0 < a)
include ha

variable (hK : IsBdd fun p : Pose × Pose => K p.1 p.2)
include hK

/-- The spectral density within a window is additive in the kernel. -/
theorem crossPower_blurred_add (hL : IsBdd fun p : Pose × Pose => L p.1 p.2) (h : ρ.Bdd)
    (h' : ρ'.Bdd) (q : Space) :
    crossPower ρ ρ' (blurred a fun x y => K x y + L x y) q =
      crossPower ρ ρ' (blurred a K) q + crossPower ρ ρ' (blurred a L) q := by
  have e (p) : blurred a (fun x y => K x y + L x y) p =
      fun r => blurred a K p r + blurred a L p r := by
    ext r
    --> r : Space  ⊢ blurred a (fun x y => K x y + L x y) p r = blurred a K p r + blurred a L p r
    have i {F : Pose × Pose → ℂ} (h : IsBdd F) :=
      (h.comp fun y : Space => ((p.1, y + r), p.2, y)).integrable_mul
        (integral_window ha r).1.ofReal
    --> i : ∀ {F : Pose × Pose → ℂ}, IsBdd F → Integrable (fun x => ↑(gaussian a x * gaussian a (x + r) / gaussianMass (a + a)) * F ((p.1, x + r), p.2, x)) volume
    simp only [blurred, mul_add]
    --> ⊢ ∫ (y : Space), ↑(gaussian a y * gaussian a (y + r) / gaussianMass (a + a)) * K (p.1, y + r) (p.2, y) + ↑(gaussian a y * gaussian a (y + r) / gaussianMass (a + a)) * L (p.1, y + r) (p.2, y) = (∫ (y : Space), ↑(gaussian a y * gaussian a (y + r) / gaussianMass (a + a)) * K (p.1, y + r) (p.2, y)) + ∫ (y : Space), ↑(gaussian a y * gaussian a (y + r) / gaussianMass (a + a)) * L (p.1, y + r) (p.2, y)
    exact integral_add (i hK) (i hL)
  have f := isFamily_blurred ha hK
  --> f : IsFamily (blurred a K)
  have g := isFamily_blurred ha hL
  --> g : IsFamily (blurred a L)
  simp only [crossPower, e, hat_add (f.integrable _) (g.integrable _), mul_add]
  --> ⊢ ∫ (p : Dir × Dir), ρ (↑p.1) q * (starRingEnd ℂ) (ρ' (↑p.2) q) * hat (blurred a K (↑p.1, ↑p.2)) q + ρ (↑p.1) q * (starRingEnd ℂ) (ρ' (↑p.2) q) * hat (blurred a L (↑p.1, ↑p.2)) q ∂𝕊.prod 𝕊 = ∫ (p : Dir × Dir), ρ (↑p.1) q * (starRingEnd ℂ) (ρ' (↑p.2) q) * hat (blurred a K (↑p.1, ↑p.2)) q ∂𝕊.prod 𝕊 + ∫ (p : Dir × Dir), ρ (↑p.1) q * (starRingEnd ℂ) (ρ' (↑p.2) q) * hat (blurred a L (↑p.1, ↑p.2)) q ∂𝕊.prod 𝕊
  exact integral_add (integrable_of_isBdd (f.isBdd_power h h' q))
    (integrable_of_isBdd (g.isBdd_power h h' q))

end Blurred

/-- The integral of the spectral density is at most the variance. -/
theorem _root_.Jellium.Dipoles.IsFamily.integral_mean_hat_le {f : Dir → Space → ℂ} (hf : IsFamily f)
    (hc : ∀ n r, ‖f n r‖ ≤ c) (h₀ : ∀ n q, 0 ≤ (hat (f n) q).re) :
    Integrable (fun q => ∫ n, (hat (f n) q).re ∂𝕊) ∧
    ∫ q, ∫ n, (hat (f n) q).re ∂𝕊 ≤ (2 * π) ^ 3 * c := by
  have h (n) := integral_hat_le (hf.integrable n) (hc n) (h₀ n)
  --> h : ∀ (n : Dir), Integrable (fun k => (hat (f n) k).re) volume ∧ ∫ (k : Space), (hat (f n) k).re ≤ (2 * π) ^ 3 * c
  have hm := (Complex.measurable_re.fun_comp hf.isBdd_hat.measurable).stronglyMeasurable
  --> hm : StronglyMeasurable fun x => (hat (f x.1) x.2).re
  have hi := (integrable_prod_iff (μ := 𝕊) (ν := volume) hm.aestronglyMeasurable).2
    ⟨.of_forall fun n => (h n).1,
      .of_bound hm.norm.integral_prod_right'.aestronglyMeasurable
        ((2 * π) ^ 3 * c) (.of_forall fun n => by
          --> n : Dir  ⊢ ‖∫ (y : Space), ‖(hat (f (n, y).1) (n, y).2).re‖‖ ≤ (2 * π) ^ 3 * c
          simpa only [norm_of_nonneg (h₀ _ _), norm_of_nonneg (integral_nonneg (h₀ n))]
            using (h n).2)⟩
  --> hi : Integrable (fun x => (hat (f x.1) x.2).re) (𝕊.prod volume)
  refine ⟨hi.integral_prod_right, ?_⟩
  --> ⊢ ∫ (q : Space), ∫ (n : Dir), (hat (f n) q).re ∂𝕊 ≤ (2 * π) ^ 3 * c
  rw [← integral_integral_swap hi]
  --> ⊢ ∫ (x : Dir), ∫ (y : Space), (hat (f x) y).re ∂𝕊 ≤ (2 * π) ^ 3 * c
  simpa using integral_mono hi.integral_prod_left (integrable_const _) fun n => (h n).2

/-- The energy of a kernel that factors, wave vector by wave vector. -/
theorem _root_.Jellium.Math.Factors.exists_majorant (hK : Factors K c)
    (h : IsNeutral ρ Λ) (h' : IsNeutral ρ' Λ') (ha : 0 < a) :
    ∃ H, Integrable H ∧ (∀ q, coulombHat q * ‖crossPower ρ ρ' (blurred a K) q‖ ≤ H q) ∧
      ∫ q, H q ≤ (2 * π) ^ 3 * (4 * π * (Λ * Λ' * c)) := by
  obtain ⟨K, hK, hc, rfl⟩ := hK
  -- The vectors of each side have a spectral density `S ≥ 0`, whose total is at most the variance.
  --> K : Bool → Bool → Pose → Pose → ℂ;  hK : IsCovariance K
  --> hc : ∀ (i : Bool) (x : Pose), ‖K i i x x‖ ≤ c
  --> ⊢ ∃ H, Integrable H volume ∧ (∀ (q : Space), coulombHat q * ‖crossPower ρ ρ' (blurred a (K true false)) q‖ ≤ H q) ∧ …
  obtain ⟨S, hS⟩ : ∃ S : Bool → Space → Dir → ℝ, ∀ i q (n : Dir),
      (hat (blurred a (K i i) (n, n)) q).re = S i q n := ⟨_, fun _ _ _ => rfl⟩
  have S₀ (i q n) : 0 ≤ S i q n := hS i q n ▸ ((hK.spectrum ha q).diag (i, n)).1
  have family (i) := (isFamily_blurred ha (hK.isBdd i i)).comp fun n : Dir => (n.1, n.1)
  --> family : ∀ (i : Bool), IsFamily fun z => blurred a (K i i) (↑z, ↑z)
  have le (i x y) : ‖K i i x y‖ ≤ c :=
    hK.isPSD.norm_le_of_diag (fun _ => (Complex.re_le_norm _).trans (hc ..)) (i, x) (i, y)
  have total (i) := (family i).integral_mean_hat_le (fun n r => (norm_blurred_le ha (le i) _ r).2)
    fun n q => hS i q n ▸ S₀ i q n
  --> total : ∀ (i : Bool), Integrable (fun q => ∫ (n : Dir), (hat (blurred a (K i i) (↑n, ↑n)) q).re ∂𝕊) volume ∧ ∫ (q : Space), ∫ (n : Dir), (hat (blurred a (K i i) (↑n, ↑n)) q).re ∂𝕊 ≤ (2 * π) ^ 3 * c
  simp only [hS] at total
  --> total : ∀ (i : Bool), Integrable (fun q => ∫ (n : Dir), S i q n ∂𝕊) volume ∧ ∫ (q : Space), ∫ (n : Dir), S i q n ∂𝕊 ≤ (2 * π) ^ 3 * c
  have root (i q) : NormLe 𝕊 (fun n => √(S i q n)) √(∫ n, S i q n ∂𝕊) := by
    have hi : Integrable (S i q) 𝕊 :=
      funext (hS i q) ▸ (integrable_of_isBdd ((family i).isBdd_hat.comp (·, q))).re
    exact .of_sq_le
      (Continuous.comp_aestronglyMeasurable (g := fun x => (√x : ℂ)) (by fun_prop) hi.1) hi
      (.of_forall fun n => by simp [S₀]) le_rfl
  have Λ₀ := h.nonneg
  --> Λ₀ : 0 ≤ Λ
  have Λ₁ := h'.nonneg
  -- Cauchy–Schwarz bounds the cross spectrum by these, and neutrality cancels the Coulomb factor.
  --> Λ₁ : 0 ≤ Λ'
  refine ⟨_, ((total true).1.fun_add (total false).1).const_mul (2 * π * (Λ * Λ')), fun q => ?_, ?_⟩
  --> q : Space  ⊢ … ≤ 2 * π * (Λ * Λ') * (∫ (n : Dir), S true q n ∂𝕊 + ∫ (n : Dir), S false q n ∂𝕊)
  · have bound : ‖crossPower ρ ρ' (blurred a (K true false)) q‖ ≤ _ := (norm_integral_le_of_norm_le
      (((h.slope q).integrable_mul (root true q)).norm.mul_prod
        ((h'.slope q).integrable_mul (root false q)).norm) (.of_forall fun p => by
          --> p : Dir × Dir
          --> ⊢ ‖ρ (↑p.1) q * (starRingEnd ℂ) (ρ' (↑p.2) q) * hat (blurred a (K true false) (↑p.1, ↑p.2)) q‖ ≤ ‖ρ (↑p.1) q * ↑√(S true q p.1)‖ * ‖ρ' (↑p.2) q * ↑√(S false q p.2)‖
          grw [norm_mul,
            (hK.spectrum ha q).norm_le (x := (true, p.1)) (y := (false, p.2)) (hS ..).le (hS ..).le]
          --> ⊢ ‖…‖ * (√(S (true, p.1).1 q (true, p.1).2) * √(S (false, p.2).1 q (false, p.2).2)) ≤ …
          simp [abs_of_nonneg, mul_mul_mul_comm])).trans_eq
      (integral_prod_mul (fun n : Dir => ‖ρ n q * √(S true q n)‖)
        fun n : Dir => ‖ρ' n q * √(S false q n)‖)
    --> bound : ‖crossPower ρ ρ' (blurred a (K true false)) q‖ ≤ (∫ (x : Dir), ‖ρ (↑x) q * ↑√(S true q x)‖ ∂𝕊) * ∫ (y : Dir), ‖ρ' (↑y) q * ↑√(S false q y)‖ ∂𝕊
    have mean := two_mul_le_add_sq √(∫ n, S true q n ∂𝕊) √(∫ n, S false q n ∂𝕊)
    --> mean : 2 * √(∫ (n : Dir), S true q n ∂𝕊) * √(∫ (n : Dir), S false q n ∂𝕊) ≤ √(∫ (n : Dir), S true q n ∂𝕊) ^ 2 + √(∫ (n : Dir), S false q n ∂𝕊) ^ 2
    rw [sq_sqrt (integral_nonneg (S₀ _ q)), sq_sqrt (integral_nonneg (S₀ _ q))] at mean
    --> mean : … ≤ ∫ (x : Dir), S true q x ∂𝕊 + ∫ (x : Dir), S false q x ∂𝕊
    grw [coulombHat, bound, (h.slope q).integral_norm_mul_le (root true q),
      (h'.slope q).integral_norm_mul_le (root false q), ← mean]
    --> ⊢ 4 * π / ‖q‖ ^ 2 * (Λ * ‖q‖ * √(∫ (n : Dir), S true q n ∂𝕊) * (Λ' * ‖q‖ * √(∫ (n : Dir), S false q n ∂𝕊))) ≤ 2 * π * (Λ * Λ') * (2 * √(∫ (n : Dir), S true q n ∂𝕊) * √(∫ (n : Dir), S false q n ∂𝕊))
    linear_combination 4 * π * Λ * Λ' * √(∫ n, S true q n ∂𝕊) * √(∫ n, S false q n ∂𝕊) *
      div_self_le_one (‖q‖ ^ 2)
  --> ⊢ ∫ (q : Space), 2 * π * (Λ * Λ') * (∫ (n : Dir), S true q n ∂𝕊 + ∫ (n : Dir), S false q n ∂𝕊) ≤ …
  · rw [integral_const_mul, integral_add (total _).1 (total _).1]
    --> ⊢ 2 * π * (Λ * Λ') * ((∫ (a : Space), ∫ (n : Dir), S true a n ∂𝕊) + ∫ (a : Space), ∫ (n : Dir), S false a n ∂𝕊) ≤ …
    linear_combination 2 * π * Λ * Λ' * ((total true).2 + (total false).2)

/-- **The flat bound**, for integrable kernels `K` below kernels `G` that factor. -/
theorem sum_energy_le_flat [Fintype ι] {ρ : ι → Charge} {Λ : ι → ℝ} {c : ι → ι → ℝ} {E : ι → ι → ℂ}
    {K G : ι → ι → Pose → Pose → ℂ} (hρ : ∀ i, IsNeutral (ρ i) (Λ i))
    (hG : ∀ i j, Factors (G i j) (c i j)) (hE : ∀ i j, HasEnergy (ρ i) (ρ j) (K i j) (E i j))
    (hP : IsPSD fun x y : ι × Pose => G x.1 y.1 x.2 y.2 - K x.1 y.1 x.2 y.2) :
    ∑ i, ∑ j, (E i j).re ≤ ∑ i, ∑ j, 4 * π * (Λ i * Λ j * c i j) := by
  have h (i) := (hρ i).bdd
  --> h : ∀ (i : ι), (ρ i).Bdd
  choose f hf hK hE using fun i j => (hE i j).2.2
  --> f : ι → ι → Space × Space → Space → ℂ;  hf : ∀ (i j : ι), IsFamily (f i j)
  --> hK : ∀ (i j : ι), poseKernel (f i j) = K i j;  hE : ∀ (i j : ι), coupling (ρ i) (ρ j) (f i j) = E i j
  simp only [← hK, ← hE] at hP ⊢
  --> hP : IsPSD fun x y => G x.1 y.1 x.2 y.2 - poseKernel (f x.1 y.1) x.2 y.2
  --> ⊢ ∑ x, ∑ x_1, (coupling (ρ x) (ρ x_1) (f x x_1)).re ≤ ∑ i, ∑ j, 4 * π * (Λ i * Λ j * c i j)
  have hb (i j) : IsBdd fun p : Pose × Pose => poseKernel (f i j) p.1 p.2 :=
    (hf i j).isBdd.comp fun p : Pose × Pose => ((p.1.1, -p.2.1), p.1.2 - p.2.2)
  replace hP : IsCovariance fun i j x y => G i j x y - poseKernel (f i j) x y :=
    ⟨hP, fun i j => (hG i j).isBdd.sub (hb i j)⟩
  -- Write the energy as an integral over wave vectors.
  have e (i j) := coupling_eq_crossPower (h i) (h j) (hρ j).reverse (hf i j)
  --> e : ∀ (i j : ι), Integrable (fun q => ↑(coulombHat q) * crossPower (ρ i) (ρ j) (fun p => f i j (p.1, -p.2)) q) volume ∧ coupling (ρ i) (ρ j) (f i j) = ↑((2 * π) ^ 3)⁻¹ * ∫ (q : Space), ↑(coulombHat q) * crossPower (ρ i) (ρ j) (fun p => f i j (p.1, -p.2)) q
  obtain ⟨hi, he⟩ := integral_sum_sum fun i j => (e i j).1.re
  --> hi : Integrable (fun x => ∑ i, ∑ j, RCLike.re (↑(coulombHat x) * crossPower (ρ i) (ρ j) (fun p => f i j (p.1, -p.2)) x)) volume
  --> he : ∫ (q : Space), ∑ i, ∑ j, RCLike.re (↑(coulombHat q) * crossPower (ρ i) (ρ j) (fun p => f i j (p.1, -p.2)) q) = ∑ i, ∑ j, ∫ (q : Space), RCLike.re (↑(coulombHat q) * crossPower (ρ i) (ρ j) (fun p => f i j (p.1, -p.2)) q)
  simp only [integral_re (e _ _).1] at he
  --> he : … = ∑ x, ∑ x_1, RCLike.re (∫ (x_2 : Space), ↑(coulombHat x_2) * crossPower (ρ x) (ρ x_1) (fun p => f x x_1 (p.1, -p.2)) x_2)
  simp only [RCLike.re_to_complex, Complex.re_ofReal_mul] at hi he
  --> hi : Integrable (fun x => ∑ x_1, ∑ x_2, coulombHat x * (crossPower (ρ x_1) (ρ x_2) (fun p => f x_1 x_2 (p.1, -p.2)) x).re) volume
  --> he : ∫ (q : Space), ∑ x, ∑ x_1, coulombHat q * (crossPower (ρ x) (ρ x_1) (fun p => f x x_1 (p.1, -p.2)) q).re = ∑ x, ∑ x_1, ….re
  simp only [(e _ _).2, Complex.re_ofReal_mul, ← Finset.mul_sum _ _ _⁻¹]
  --> ⊢ ((2 * π) ^ 3)⁻¹ * ∑ i, ∑ i_1, (∫ (q : Space), ↑(coulombHat q) * crossPower (ρ i) (ρ i_1) (fun p => f i i_1 (p.1, -p.2)) q).re ≤ …
  rw [← he, inv_mul_le_iff₀ (by positivity)]
  -- Its integrand is a limit over ever wider windows, so it is enough to bound each of those.
  --> ⊢ ∫ (q : Space), ∑ x, ∑ x_1, coulombHat q * (crossPower (ρ x) (ρ x_1) (fun p => f x x_1 (p.1, -p.2)) q).re ≤ (2 * π) ^ 3 * …
  refine integral_le_of_majorants hi
    (fun q => tendsto_finsetSum _ fun i _ => tendsto_finsetSum _ fun j _ =>
      ((Complex.continuous_re.tendsto _).comp (tendsto_crossPower (h i) (h j)
        ((hf i j).comp fun p : Space × Space => (p.1, -p.2)) q)).const_mul _) fun a ha => ?_
  --> a : ℝ;  ha : a > 0
  --> ⊢ ∃ H, Integrable H volume ∧ (∀ (q : Space), 0 ≤ H q) ∧ (∀ (q : Space), ∑ c, ∑ c_1, coulombHat q * (Complex.re ∘ fun a => crossPower (ρ c) (ρ c_1) (fun p r => ↑(gaussian (a / 2) r) * f c c_1 (p.1, -p.2) r) q) a ≤ H q) ∧ ∫ (q : Space), H q ≤ …
  choose H hH le hc using fun i j => (hG i j).exists_majorant (hρ i) (hρ j) ha
  --> H : ι → ι → Space → ℝ;  hH : ∀ (i j : ι), Integrable (H i j) volume
  --> le : ∀ (i j : ι) (q : Space), coulombHat q * ‖crossPower (ρ i) (ρ j) (blurred a (G i j)) q‖ ≤ H i j q
  --> hc : ∀ (i j : ι), ∫ (q : Space), H i j q ≤ (2 * π) ^ 3 * (4 * π * (Λ i * Λ j * c i j))
  have sum {u v : ι → ι → ℝ} (h : ∀ i j, u i j ≤ v i j) : ∑ i, ∑ j, u i j ≤ ∑ i, ∑ j, v i j := by
    gcongr; /-> i : ι;  a✝¹ : i ∈ Finset.univ;  j : ι;  a✝ : j ∈ Finset.univ  ⊢ u i j ≤ v i j -/ exact h ..
  refine ⟨_, (integral_sum_sum hH).1, fun q => ?_,
    fun q => le_trans ?_ (sum fun i j =>
      (mul_le_mul_of_nonneg_left (Complex.re_le_norm _) (coulombHat_nonneg q)).trans (le i j q)),
    by simpa only [(integral_sum_sum hH).2, Finset.mul_sum] using sum hc⟩
  --> q : Space  ⊢ 0 ≤ ∑ i, ∑ j, H i j q
  · simpa using sum fun i j => (mul_nonneg (coulombHat_nonneg q) (norm_nonneg _)).trans (le i j q)
  -- The difference `G - K` is a covariance, and only adds to the spectral density.
  --> q : Space  ⊢ … ≤ ∑ i, ∑ j, coulombHat q * (crossPower (ρ i) (ρ j) (blurred a (G i j)) q).re
  have add (i j) := crossPower_blurred_add (L := fun x y => G i j x y - poseKernel (f i j) x y) ha
    (hb i j) (hP.isBdd i j) (h i) (h j) q
  --> add : ∀ (i j : ι), crossPower (ρ i) (ρ j) (blurred a fun x y => poseKernel (f i j) x y + (G i j x y - poseKernel (f i j) x y)) q = crossPower (ρ i) (ρ j) (blurred a (poseKernel (f i j))) q + crossPower (ρ i) (ρ j) (blurred a fun x y => G i j x y - poseKernel (f i j) x y) q
  simp only [add_sub_cancel, blurred_poseKernel ha] at add
  --> add : ∀ (i j : ι), crossPower (ρ i) (ρ j) (blurred a fun x y => G i j x y) q = crossPower (ρ i) (ρ j) (fun p r => ↑(gaussian (a / 2) r) * f i j (p.1, -p.2) r) q + …
  simp only [← Finset.mul_sum, add, Complex.add_re, Finset.sum_add_distrib, mul_add]
  --> ⊢ coulombHat q * ∑ i, ∑ i_1, (Complex.re ∘ fun a => crossPower (ρ i) (ρ i_1) (fun p r => ↑(gaussian (a / 2) r) * f i i_1 (p.1, -p.2) r) q) a ≤ coulombHat q * ∑ i, ∑ i_1, (crossPower (ρ i) (ρ i_1) (fun p r => ↑(gaussian (a / 2) r) * f i i_1 (p.1, -p.2) r) q).re + coulombHat q * ∑ i, ∑ i_1, (crossPower (ρ i) (ρ i_1) (blurred a fun x y => G i i_1 x y - poseKernel (f i i_1) x y) q).re
  exact le_add_of_nonneg_right (mul_nonneg (coulombHat_nonneg q) (hP.crossPower_nonneg h ha q))

/-- The flat bound for one pair of charges. -/
theorem HasEnergy.norm_le {E : ℂ} (hE : HasEnergy ρ ρ' K E) (hK : Factors K c) (h : IsNeutral ρ Λ)
    (h' : IsNeutral ρ' Λ') : ‖E‖ ≤ 4 * π * (Λ * Λ' * c) := by
  obtain ⟨z, hz, e⟩ := Complex.exists_norm_eq_mul_self E
  --> z : ℂ;  hz : ‖z‖ = 1;  e : ↑‖E‖ = z * E
  obtain ⟨-, -, f, hf, rfl, rfl⟩ := hE
  -- Put the kernel in one corner of a matrix, with the phase that makes its energy positive.
  --> f : Space × Space → Space → ℂ;  hf : IsFamily f;  hK : Factors (poseKernel f) c
  --> e : ↑‖coupling ρ ρ' f‖ = z * coupling ρ ρ' f  ⊢ ‖coupling ρ ρ' f‖ ≤ 4 * π * (Λ * Λ' * c)
  have hρ : ∀ i, IsNeutral (cond i ρ ρ') (cond i Λ Λ') := Bool.rec h' h
  simpa [← e, hz, -Complex.mul_re] using sum_energy_le_flat hρ
    (fun i j => hK.const_mul (z := cond (i && !j) z 0) le_rfl)
    (fun i j => .const_mul ⟨(hρ i).bdd, (hρ j).bdd, f, hf, rfl, rfl⟩ (cond (i && !j) z 0)) ⟨by simp⟩

end Jellium.TwoSided

end

end Jellium.Upper.TwoSided.Coherent.Flat

section Jellium.Upper.TwoSided.Coherent.Poses

/-!
# Functions and amplitudes that move with a dipole

The overlap of two of them is a kernel that factors, with the product of their norms. In that sense,
the overlap of two particle-hole amplitudes is close to a sum of two overlaps of functions.

A *pose* is the direction and the centre of a dipole. The results are `factors_fieldKernel`,
`factors_hsInner` and `IsLocal.factors`.
-/

open MeasureTheory Filter Jellium.Kick Jellium.Math Jellium.Dipoles
open scoped Shortcuts ComplexConjugate ComplexInnerProductSpace

noncomputable section

namespace Jellium.TwoSided

variable {kF : Fermi}

/-- The reflection that exchanges the `z` axis with the unit vector `n`. -/
def axisFrame (n : Space) : Space ≃ₗᵢ[ℝ] Space := (ℝ ∙ (Dir.up.1 - n))ᗮ.reflection

/-- A motion from the standard position to the pose `x`. -/
def pose (x : Pose) : RigidMotion :=
  (axisFrame x.1).toAffineIsometryEquiv.trans (.constVAdd ℝ Space x.2)

/-- The inner product of two functions in two poses. -/
def fieldKernel (f f' : Space → ℂ) (x y : Pose) : ℂ :=
  ∫ z, conj (f' ((pose y).symm z)) * f ((pose x).symm z)

/-- The amplitude of the kick `u` in the pose `x`. -/
def poseAmplitude (kF : ℝ) (u : Space → ℂ) (x : Pose) : Orbital →L[ℂ] Orbital :=
  amplitude kF fun z => u ((pose x).symm z)

/-- The part of `poseAmplitude` that the local field `ζ` misses. -/
def poseRest (kF : ℝ) (u ζ : Space → ℂ) (x : Pose) : Orbital →L[ℂ] Orbital :=
  poseAmplitude kF u x - excitation kF fun z => ζ ((pose x).symm z)

/-- The orbital depends measurably on the pose. -/
def Weakly (v : Pose → Orbital) : Prop := ∀ w, Measurable fun x => ⟪w, v x⟫

variable {f f' g g' u u' ζ ζ' ρ ρ' : Space → ℂ} {a b s s' S S' η η' n n' ε ε' m m' δ δ' : ℝ}

theorem axisFrame_up (n : Dir) : axisFrame n Dir.up = n := Submodule.reflection_sub (by simp)

theorem axisFrame_axisFrame (n z : Space) : axisFrame n (axisFrame n z) = z :=
  Submodule.reflection_reflection _ z

theorem measurable_axisFrame {X : Type} [MeasurableSpace X] (n z : X → Space)
    (hn : Measurable n := by fun_prop) (hz : Measurable z := by fun_prop) :
    Measurable fun x => axisFrame (n x) (z x) := by
  simp only [axisFrame, Submodule.reflection_orthogonal_apply, Submodule.reflection_singleton_apply,
    two_smul, RCLike.ofReal_real_eq_id, id]
  --> ⊢ Measurable fun x => -((inner ℝ (↑Dir.up - n x) (z x) / ‖↑Dir.up - n x‖ ^ 2) • (↑Dir.up - n x) + (inner ℝ (↑Dir.up - n x) (z x) / ‖↑Dir.up - n x‖ ^ 2) • (↑Dir.up - n x) - z x)
  fun_prop

attribute [irreducible] axisFrame

theorem pose_apply (x : Pose) (z : Space) : pose x z = x.2 + axisFrame x.1 z := rfl

theorem pose_symm_apply (x : Pose) (z : Space) : (pose x).symm z = axisFrame x.1 (z - x.2) :=
  (pose x).injective
    (by rw [AffineIsometryEquiv.apply_symm_apply, pose_apply, axisFrame_axisFrame, add_sub_cancel])

theorem dipole_pose (x : Pose) (d : ℝ) :
    dipole (pose x) d = (x.2, x.2) + centred (d • axisFrame x.1 Dir.up) := by
  have e (r : ℝ) : onAxis r = r • Dir.up.1 := by ext; /-> i✝ : Fin 3  ⊢ (onAxis r).ofLp i✝ = (r • ↑Dir.up).ofLp i✝ -/ simp [onAxis, Dir.up]
  simp [dipole, upright, pose_apply, centred, e, smul_smul, div_eq_inv_mul]

theorem measurable_dipole_pose (d : ℝ) : Measurable fun x => dipole (pose x) d :=
  have h (z : Space) :=
    measurable_snd.fun_add (measurable_axisFrame (Prod.fst : Pose → _) fun _ => z)
  (h _).prodMk (h _)

/-- A correlation of dipoles, as a kernel. -/
theorem _root_.Jellium.Dipoles.IsCorrelation.hasEnergy {Γ : Dipole → Dipole → ℂ}
    (h : IsCorrelation Γ) {ρ ρ' : Charge} (hρ : ρ.Bdd) (hρ' : ρ'.Bdd) (d d' : ℝ) :
    HasEnergy ρ ρ' (fun x y => Γ (dipole (pose x) d) (dipole (pose y) d').swap)
      (coupling ρ ρ' (onShells Γ d d')) := by
  refine ⟨hρ, hρ', _,
    (h.shells d d').comp _ ((measurable_axisFrame Prod.fst fun _ => Dir.up).prodMk
      (measurable_axisFrame (-·.2) fun _ => Dir.up).fun_neg),
    funext₂ fun x y => ?_, integral_congr_ae (.of_forall fun p => ?_)⟩
  --> x y : Pose
  --> ⊢ poseKernel (fun z => onShells Γ d d' ((axisFrame z.1) ↑Dir.up, -(axisFrame (-z.2)) ↑Dir.up)) x y = …
  · refine (h.translate y.2 _ _).symm.trans ?_
    --> ⊢ Γ ((y.2, y.2) + ((x.2 - y.2, x.2 - y.2) + centred (d • ((axisFrame (x.1, -y.1).1) ↑Dir.up, -(axisFrame (-(x.1, -y.1).2)) ↑Dir.up).1))) ((y.2, y.2) + centred (d' • ((axisFrame (x.1, -y.1).1) ↑Dir.up, -(axisFrame (-(x.1, -y.1).2)) ↑Dir.up).2)) = …
    simp [dipole_pose, centred, ← add_assoc]
  --> p : Dir × Dir
  --> ⊢ (fun p => interaction (fun q => ρ (↑p.1) q * ρ' (↑p.2) (-q)) ((fun z => onShells Γ d d' ((axisFrame z.1) ↑Dir.up, -(axisFrame (-z.2)) ↑Dir.up)) (↑p.1, ↑p.2))) p = (fun p => interaction (fun q => ρ (↑p.1) q * ρ' (↑p.2) (-q)) (onShells Γ d d' (↑p.1, ↑p.2))) p
  · simp only [← coe_neg_sphere, axisFrame_up, neg_neg]

/-! ### Functions -/

theorem Weakly.inner {v w : Pose → Orbital} (hv : Weakly v) (hw : Weakly w) :
    Measurable fun p : Pose × Pose => ⟪w p.2, v p.1⟫ := by
  rw [← funext fun p : Pose × Pose => (hasSum_conj_coeff_mul (w p.2) (v p.1)).tsum_eq]
  --> ⊢ Measurable fun p => ∑' (b : BasisIndex Orbital), ⟪fixedBasis b, v p.1⟫ * (starRingEnd ℂ) ⟪fixedBasis b, w p.2⟫
  exact .tsum fun _ => ((hv _).comp measurable_fst).mul
    (Complex.continuous_conj.measurable.comp ((hw _).comp measurable_snd))

theorem weakly_transport (v : Orbital) : Weakly fun x => transport (pose x) v := fun w => by
  --> ⊢ Measurable fun x => ⟪w, (fun x => (transport (pose x)) v) x⟫
  obtain ⟨f, hf, e⟩ := v.memLp.aemeasurable
  --> f : Space → ℂ;  hf : Measurable f;  e : v.toFun =ᵐ[volume] f
  obtain ⟨g, hg, e'⟩ := (bar w).memLp.aemeasurable
  --> g : Space → ℂ;  hg : Measurable g;  e' : (bar w).toFun =ᵐ[volume] g
  rw [← bar_bar w]
  --> ⊢ Measurable fun x => ⟪bar (bar w), (fun x => (transport (pose x)) v) x⟫
  simp only [← pairing_eq_inner, pairing_eq_integral e' (toFun_transport _ e), pose_symm_apply]
  --> ⊢ Measurable fun x => ∫ (x_1 : Space), g x_1 * f ((axisFrame x.1) (x_1 - x.2))
  exact ((hg.comp measurable_snd).mul (hf.comp (measurable_axisFrame (X := Pose × Space) (·.1.1)
    fun p => p.2 - p.1.2))).stronglyMeasurable.integral_prod_right'.measurable

/-- Motions preserve norms, so the overlap of two moved functions factors with their own norms. -/
theorem factors_fieldKernel (h : NormLe volume f a) (h' : NormLe volume f' b) :
    Factors (fieldKernel f f') (a * b) := by
  have vector {f a} (h : NormLe volume f a) : ∃ v : Orbital,
      v.toFun =ᵐ[volume] f ∧ ∀ x, ⟪transport (pose x) v, transport (pose x) v⟫.re ≤ a ^ 2 :=
    (Orbital.exists_toFun_eq h.1).imp fun v e => ⟨e, fun x => by
      --> h✝ : NormLe volume f✝ a✝;  v : Orbital;  e : v.toFun =ᵐ[volume] f;  x : Pose
      --> ⊢ ⟪(transport (pose x)) v, (transport (pose x)) v⟫.re ≤ a ^ 2
      rw [inner_transport, ← RCLike.re_to_complex, inner_self_eq_norm_sq, v.norm_sq_eq]
      --> ⊢ ∫ (t : Space), ‖v.toFun t‖ ^ 2 ≤ a ^ 2
      exact (integral_congr_ae (e.fun_comp (‖·‖ ^ 2))).trans_le h.integral_le⟩
  obtain ⟨v, e, hv⟩ := vector h
  --> v : Orbital;  e : v.toFun =ᵐ[volume] f
  --> hv : ∀ (x : Pose), ⟪(transport (pose x)) v, (transport (pose x)) v⟫.re ≤ a ^ 2
  obtain ⟨w, e', hw⟩ := vector h'
  --> w : Orbital;  e' : w.toFun =ᵐ[volume] f'
  --> hw : ∀ (x : Pose), ⟪(transport (pose x)) w, (transport (pose x)) w⟫.re ≤ b ^ 2
  rw [← Real.sqrt_sq h.nonneg, ← Real.sqrt_sq h'.nonneg]
  --> ⊢ Factors (fieldKernel f f') (√(a ^ 2) * √(b ^ 2))
  refine (Factors.of_isPSD (.gram id) Weakly (fun _ _ => Weakly.inner) (weakly_transport v)
    (weakly_transport w) hv hw).congr
    fun x y => (Orbital.inner_eq _ _).trans (integral_congr_ae ?_)
  --> x y : Pose
  --> ⊢ (fun x_1 => (id ((transport (pose x)) v)).toFun x_1 * (starRingEnd ℂ) ((id ((transport (pose y)) w)).toFun x_1)) =ᵐ[volume] fun z => (starRingEnd ℂ) (f' ((AffineIsometryEquiv.symm (pose y)) z)) * f ((AffineIsometryEquiv.symm (pose x)) z)
  filter_upwards [toFun_transport (pose x) e, toFun_transport (pose y) e'] with z h h'
  --> z : Space;  h : ((transport (pose x)) v).toFun z = f ((AffineIsometryEquiv.symm (pose x)) z)
  --> h' : ((transport (pose y)) w).toFun z = f' ((AffineIsometryEquiv.symm (pose y)) z)
  --> ⊢ (id ((transport (pose x)) v)).toFun z * (starRingEnd ℂ) ((id ((transport (pose y)) w)).toFun z) = …
  rw [id, id, h, h', mul_comm]

theorem conj_fieldKernel (x y : Pose) : conj (fieldKernel f f' x y) = fieldKernel f' f y x := by
  simp only [fieldKernel, ← integral_conj, map_mul, Complex.conj_conj, mul_comm]

/-- Approximating both functions changes their overlap by a kernel that factors with a small
norm. -/
theorem factors_fieldKernel_sub (h₁ : NormLe volume (fun z => f z - g z) ε)
    (h₂ : NormLe volume f' n) (h₃ : NormLe volume g m)
    (h₄ : NormLe volume (fun z => f' z - g' z) δ) :
    Factors (fun x y => fieldKernel f f' x y - fieldKernel g g' x y) (ε * n + m * δ) := by
  refine ((factors_fieldKernel h₁ h₂).add (factors_fieldKernel h₃ h₄)).congr fun x y => ?_
  --> x y : Pose  ⊢ fieldKernel (fun z => f z - g z) f' x y + fieldKernel g (fun z => f' z - g' z) x y = …
  have i {f f' a b} (h : NormLe volume f a) (h' : NormLe volume f' b) :=
    (h'.conjugate.comp (measurePreserving_motion (pose y).symm)).integrable_mul
      (h.comp (measurePreserving_motion (pose x).symm))
  --> i : ∀ {f f' : Space → ℂ} {a b : ℝ}, NormLe volume f a → NormLe volume f' b → Integrable (fun x_1 => (starRingEnd ℂ) (f' ((AffineIsometryEquiv.symm (pose y)) x_1)) * f ((AffineIsometryEquiv.symm (pose x)) x_1)) volume
  refine (integral_add (i h₁ h₂) (i h₃ h₄)).symm.trans
    (.trans ?_ (integral_sub (i ((h₁.add h₃).congr fun _ => sub_add_cancel ..) h₂)
      (i h₃ ((h₂.sub h₄).congr fun _ => sub_sub_cancel ..))))
  simp only [map_sub, mul_sub, sub_mul, sub_add_sub_cancel]

/-! ### Operators -/

section Operators

variable {Z Z' : Orbital →L[ℂ] Orbital} {A B : Pose → Orbital →L[ℂ] Orbital}

/-- A moved operator depends measurably on the pose. -/
theorem weakly_apply (h : ∀ x, IsTransported (pose x) Z (A x)) (v : Orbital) : Weakly (A · v) := by
  have adjoint (g : RigidMotion) (v w) : ⟪w, transport g v⟫ = ⟪transport g.symm w, v⟫ := by
    rw [← inner_transport _ v g, transport_transport_symm]
  have back (v) : Weakly fun x => transport (pose x).symm v := fun w => by
    --> w : Orbital
    --> ⊢ Measurable fun x => ⟪w, (fun x => (transport (AffineIsometryEquiv.symm (pose x))) v) x⟫
    simpa only [adjoint (pose _), inner_conj_symm] using
      Complex.continuous_conj.measurable.fun_comp (weakly_transport w v)
  intro w
  --> w : Orbital  ⊢ Measurable fun x => ⟪w, (fun x => (A x) v) x⟫
  have image : Weakly fun x => Z (transport (pose x).symm v) := fun w => by
    --> ⊢ Measurable fun x => ⟪w, (fun x => Z ((transport (AffineIsometryEquiv.symm (pose x))) v)) x⟫
    simpa only [← inner_star_apply, star_star] using back v (star Z w)
  simpa only [← (h _).eq, mul_apply_eq_comp, adjoint (pose _)] using
    (image.inner (back w)).fun_comp (measurable_id'.prodMk measurable_id')

/-- The overlap of two moved amplitudes factors with their Hilbert–Schmidt norms. -/
theorem factors_hsInner (hA : ∀ x, IsTransported (pose x) Z (A x))
    (hB : ∀ x, IsTransported (pose x) Z' (B x)) (ha : HSLe Z a) (hb : HSLe Z' b) :
    Factors (fun x y => hsInner (B y) (A x)) (a * b) := by
  have diag {Z : Orbital →L[ℂ] Orbital} {a} (h : HSLe Z a) :=
    (congrArg Complex.re h.1.hsInner_self).trans_le h.sq_le
  --> diag : ∀ {Z : Orbital →L[ℂ] Orbital} {a : ℝ}, HSLe Z a → (hsInner Z Z).re ≤ a ^ 2
  rw [← Real.sqrt_sq ha.nonneg, ← Real.sqrt_sq hb.nonneg]
  --> ⊢ Factors (fun x y => hsInner (B y) (A x)) (√(a ^ 2) * √(b ^ 2))
  refine .of_isPSD (α := fun x => ⟨A x, ((hA x).hsLe ha).1⟩)
    (β := fun x => ⟨B x, ((hB x).hsLe hb).1⟩)
    ((IsPSD.gram fun Z : Subtype IsHS => Z.2.vec).congr fun Z Z' => Z'.2.inner_vec Z.2)
    (fun α => ∀ v, Weakly fun x => (α x).1 v) (fun α β hα hβ => ?_) (weakly_apply hA)
    (weakly_apply hB) (fun x => diag ((hA x).hsLe ha)) fun x => diag ((hB x).hsLe hb)
  --> α β : Pose → Subtype IsHS;  hα : ∀ (v : Orbital), Weakly fun x => ↑(α x) v
  --> hβ : ∀ (v : Orbital), Weakly fun x => ↑(β x) v  ⊢ Measurable fun p => hsInner ↑(β p.2) ↑(α p.1)
  simp only [hsInner, trace, mul_apply_eq_comp, inner_star_apply]
  --> ⊢ Measurable fun p => ∑' (i : BasisIndex Orbital), ⟪↑(β p.2) (fixedBasis i), ↑(α p.1) (fixedBasis i)⟫
  exact .tsum fun _ => (hα _).inner (hβ _)

end Operators

namespace IsLocal

variable (H : IsLocal kF u ζ ρ s S η n ε)
include H

theorem isTransported (x : Pose) :
    IsTransported (pose x) (amplitude kF u - excitation kF ζ) (poseRest kF u ζ x) :=
  (isTransported_amplitude (pose x) H.weak).sub (isTransported_excitation (pose x) H.bounded)

/-- An overlap with a local field needs only the diagonal of the other operator. -/
theorem hsInner_eq (H' : IsLocal kF u' ζ' ρ' s' S' η' n' ε')
    (hf : HasDiag kF (amplitude kF u - (2⁻¹ : ℂ) • excitation kF ζ) f) :
    hsInner (excitation kF ζ') (amplitude kF u - (2⁻¹ : ℂ) • excitation kF ζ) =
      ∫ t, conj (ζ' t) * f t :=
  hsInner_excitation_eq H'.bounded H'.integrable (H.isHS.sub (H.isHS_field.smul 2⁻¹))
    (fun v => by simp [fermiProj_amplitude, fermiProj_excitation]) hf

/-- **The overlap of two amplitudes is nearly local.** We replace the fields by `g` and `g'`. -/
theorem factors (H' : IsLocal kF u' ζ' ρ' s' S' η' n' ε') (hρ : NormLe volume ρ m)
    (hρ' : NormLe volume ρ' m') (hg : NormLe volume (fun z => ζ z - g z) δ)
    (hg' : NormLe volume (fun z => ζ' z - g' z) δ') :
    Factors (fun x y => hsInner (poseAmplitude kF u' y) (poseAmplitude kF u x) -
        (fieldKernel ρ g' x y + fieldKernel g ρ' x y +
          hsInner (poseRest kF u' ζ' y) (poseRest kF u ζ x)))
      (ε * n' + m * δ' + (ε' * n + m' * δ)) := by
  obtain ⟨f, hf, e⟩ := H.diagonal
  --> f : Space → ℂ;  hf : HasDiag (↑kF) (amplitude (↑kF) u - 2⁻¹ • excitation (↑kF) ζ) f
  --> e : NormLe volume (fun t => f t - ρ t) ε
  obtain ⟨f', hf', e'⟩ := H'.diagonal
  --> f' : Space → ℂ;  hf' : HasDiag (↑kF) (amplitude (↑kF) u' - 2⁻¹ • excitation (↑kF) ζ') f'
  --> e' : NormLe volume (fun t => f' t - ρ' t) ε'
  refine ((factors_fieldKernel_sub ⟨e.1, e.2⟩ ⟨H'.size.1, H'.size.2⟩ hρ hg').add
    (factors_fieldKernel_sub ⟨e'.1, e'.2⟩ ⟨H.size.1, H.size.2⟩ hρ' hg).adjoint).congr fun x y => ?_
  --> x y : Pose
  --> ⊢ fieldKernel f ζ' x y - fieldKernel ρ g' x y + (starRingEnd ℂ) (fieldKernel f' ζ y x - fieldKernel ρ' g y x) = …
  have G := H.move (pose x)
  --> G : IsLocal kF (fun x_1 => u ((AffineIsometryEquiv.symm (pose x)) x_1)) (fun x_1 => ζ ((AffineIsometryEquiv.symm (pose x)) x_1)) (fun x_1 => ρ ((AffineIsometryEquiv.symm (pose x)) x_1)) s S η n ε
  have G' := H'.move (pose y)
  --> G' : IsLocal kF (fun x => u' ((AffineIsometryEquiv.symm (pose y)) x)) (fun x => ζ' ((AffineIsometryEquiv.symm (pose y)) x)) (fun x => ρ' ((AffineIsometryEquiv.symm (pose y)) x)) s' S' η' n' ε'
  replace hf := ((isTransported_amplitude (pose x) H.weak).sub
    ((isTransported_excitation (pose x) H.bounded).smul 2⁻¹)).hasDiag hf
  --> hf : HasDiag (↑kF) ((amplitude ↑kF fun x_1 => u ((AffineIsometryEquiv.symm (pose x)) x_1)) - 2⁻¹ • excitation ↑kF fun x_1 => ζ ((AffineIsometryEquiv.symm (pose x)) x_1)) fun x_1 => f ((AffineIsometryEquiv.symm (pose x)) x_1)
  replace hf' := ((isTransported_amplitude (pose y) H'.weak).sub
    ((isTransported_excitation (pose y) H'.bounded).smul 2⁻¹)).hasDiag hf'
  -- If `Z = E + Y`, then `⟪Z', Z⟫ = ⟪E', Z - E / 2⟫ + ⟪Z' - E' / 2, E⟫ + ⟪Y', Y⟫`.
  --> hf' : HasDiag (↑kF) ((amplitude ↑kF fun x => u' ((AffineIsometryEquiv.symm (pose y)) x)) - 2⁻¹ • excitation ↑kF fun x => ζ' ((AffineIsometryEquiv.symm (pose y)) x)) fun x => f' ((AffineIsometryEquiv.symm (pose y)) x)
  rw [poseAmplitude, poseAmplitude, hsInner_eq_of_approx G'.isHS G.isHS G'.isHS_field G.isHS_field,
    G.hsInner_eq G' hf, G'.hsInner_eq G hf', map_sub, conj_fieldKernel (f := ρ')]
  simp only [fieldKernel, poseRest, poseAmplitude]
  ring

end IsLocal

end Jellium.TwoSided

end

end Jellium.Upper.TwoSided.Coherent.Poses

section Jellium.Upper.TwoSided.Coherent.Sectors

/-!
# Two kicked seas, sector by sector

If their particle-hole amplitudes are `A` and `B`, their overlap is `D = det (1 + B⋆ A)`. Term `Dₙ`
of Fredholm's series is the overlap of their parts with `n` pairs. Were the pairs bosons, it would
be `Kⁿ / n!`, where `K = tr B⋆ A`. For fermions we still have `Dₙ₊₁ ≤ K Dₙ` as kernels, and so
`p - p² ≤ K` for `p = D - 1`.

This is `leads_fredholmDet`.
-/

open Filter Topology Finset Jellium.Kick Jellium.Math
open scoped Shortcuts ComplexConjugate ComplexOrder ComplexInnerProductSpace Nat

namespace Jellium.TwoSided

variable {X ι : Type} {K D : X → X → ℂ}

/-- The kernel `p - p²` is below `K`, where `p = D - 1`. -/
def Leads (K D : X → X → ℂ) : Prop := IsPSD fun x y => K x y - (D x y - 1) + (D x y - 1) ^ 2

/-- A criterion for a series `D = ∑ Tₙ / n!` of positive kernels. We write `K - p + p²` as
`(K D - p) + (p - K) p`. -/
theorem Leads.of_series {T : ℕ → X → X → ℂ} (sum : ∀ x y, HasSum (fun n => T n x y / n !) (D x y))
    (start : ∀ x y, T 0 x y = 1 ∧ T 1 x y = K x y) (pos : ∀ n, IsPSD (T n))
    (step : ∀ n : ℕ, IsPSD fun x y => (n + 1) * (K x y * T n x y) - T (n + 1) x y) : Leads K D := by
  have tail (k x y) := (hasSum_nat_add_iff' k).2 (sum x y)
  --> tail : ∀ (k : ℕ) (x y : X), HasSum (fun n => T (n + k) x y / ↑(n + k)!) (D x y - ∑ i ∈ range k, T i x y / ↑i !)
  have rest (k) := IsPSD.of_hasSum (fun n => (pos (n + k)).div_nat _) (tail k)
  --> rest : ∀ (k : ℕ), IsPSD fun x y => D x y - ∑ i ∈ range k, T i x y / ↑i !
  refine ((IsPSD.of_hasSum (fun n => ((step n).div_nat (n + 1)!).congr fun x y => ?_) fun x y =>
    ((sum x y).mul_left (K x y)).sub (tail 1 x y)).add ((rest 2).mul (rest 1))).congr fun x y => ?_
  --> n : ℕ;  x y : X
  --> ⊢ ((↑n + 1) * (K x y * T n x y) - T (n + 1) x y) / ↑(n + 1)! = K x y * (T n x y / ↑n !) - T (n + 1) x y / ↑(n + 1)!
  · push_cast [sub_div, Nat.factorial_succ]
    --> ⊢ (↑n + 1) * (K x y * T n x y) / ((↑n + 1) * ↑n !) - T (n + 1) x y / ((↑n + 1) * ↑n !) = K x y * (T n x y / ↑n !) - T (n + 1) x y / ((↑n + 1) * ↑n !)
    rw [mul_div_mul_left _ _ n.cast_add_one_ne_zero, mul_div_assoc]
  --> x y : X
  --> ⊢ K x y * D x y - (D x y - ∑ i ∈ range 1, T i x y / ↑i !) + (D x y - ∑ i ∈ range 2, T i x y / ↑i !) * (D x y - ∑ i ∈ range 1, T i x y / ↑i !) = K x y - (D x y - 1) + (D x y - 1) ^ 2
  · simp [sum_range_succ, start]
    --> ⊢ K x y * D x y - (D x y - 1) + (D x y - (1 + K x y)) * (D x y - 1) = K x y - (D x y - 1) + (D x y - 1) ^ 2
    ring

/-- The case of bosons, which serves for the meter. -/
theorem leads_exp (h : IsPSD K) : Leads K fun x y => .exp (K x y) :=
  .of_series (fun _ _ => Complex.exp_eq_exp_ℂ ▸ NormedSpace.expSeries_div_hasSum_exp _) (by simp)
    h.pow fun n => ((h.pow (n + 1)).const_mul n.cast_nonneg).congr fun _ _ => by push_cast; /-> ⊢ ↑n * K x✝¹ x✝ ^ (n + 1) = (↑n + 1) * (K x✝¹ x✝ * K x✝¹ x✝ ^ n) - K x✝¹ x✝ ^ (n + 1) -/ ring

section Finite

variable [Fintype ι] [DecidableEq ι]

/-- The case of fermions with finitely many holes. -/
theorem leads_det {M : X → X → Matrix ι ι ℂ} (h : IsPSD fun x y : X × ι => M x.1 y.1 y.2 x.2) :
    Leads (fun x y => (M x y).trace) fun x y => (1 + M x y).det :=
  .of_series (fun _ _ => hasSum_minorSum _)
    (fun _ _ => ⟨by simp [minorSum],
      Fintype.sum_equiv (.funUnique (Fin 1) ι) _ _ fun _ => Matrix.det_fin_one _⟩)
    (fun _ => .sum _ fun a => h.det.comp fun x i => (x, a i)) (isPSD_minorSum_step h)

end Finite

/-- **One pair leads the overlap of two seas.** -/
theorem leads_fredholmDet {A : X → Orbital →L[ℂ] Orbital} (hA : ∀ x, IsHS (A x)) :
    Leads (fun x y => hsInner (A y) (A x)) fun x y => fredholmDet (1 + star (A y) * A x) := by
  have h (x y) := (hA y).star.isTraceClass_mul (hA x)
  --> h : ∀ (x y : X), IsTraceClass (star (A y) * A x)
  have det (x y) := (HasDet.one.add (h x y)).tendsto_det.sub_const 1
  --> det : ∀ (x y : X), Tendsto (fun x_1 => (finiteSection x_1 (1 + star (A y) * A x)).det - 1) atTop (𝓝 (fredholmDet (1 + star (A y) * A x) - 1))
  simp only [finiteSection_add, finiteSection_one] at det
  --> det : ∀ (x y : X), Tendsto (fun x_1 => (1 + finiteSection x_1 (star (A y) * A x)).det - 1) atTop …
  refine .of_tendsto (.of_forall fun s => ?_) fun x y =>
    ((h x y).tendsto_trace.sub (det x y)).add ((det x y).pow 2)
  --> s : Finset (BasisIndex Orbital)
  --> ⊢ IsPSD fun x y => (finiteSection s (star (A y) * A x)).trace - ((1 + finiteSection s (star (A y) * A x)).det - 1) + ((1 + finiteSection s (star (A y) * A x)).det - 1) ^ 2
  exact leads_det ((IsPSD.gram fun x : X × s => A x.1 (fixedBasis x.2.1)).congr fun _ _ =>
    (inner_star_apply _ _ _).symm)

end Jellium.TwoSided

end Jellium.Upper.TwoSided.Coherent.Sectors

section Jellium.Upper.TwoSided.Coherent.Variance

/-!
# Kicks as random variables

The mean of one kick times the inverse of another is a positive kernel. So their covariance factors
through a Hilbert space, and it is small if their means are close to 1.

The results are `IsPairState.factors_prod` and `IsPairState.factors_kinship`.
-/

open MeasureTheory Finset Real Jellium.Kick Jellium.Math Jellium.Growth Jellium.Dipoles
open scoped Shortcuts ComplexConjugate ComplexOrder

namespace Jellium.TwoSided

variable {kF : Fermi}

/-- The pair functions and the noise are radial and smooth, and the noise is a covariance. -/
structure IsPairState (J : ℕ → Space → ℝ) : Prop where
  central : ∀ s < 3, IsCentral (J s)
  schwartz : ∀ s < 3, IsSchwartz (J s ·)
  jastrow : IsJastrow (bySpins J)
  positive k : 0 ≤ hat (J 2 ·) k

variable {X : Type} {J : ℕ → Space → ℝ} {u v : Space → ℂ} {a b c d d' : ℝ} {s t : ℕ}

/-- The overlap of kicked seas is positive, however strong the kicks. -/
theorem isPSD_seaDet_mul {u : X → Space → ℂ} (hu : ∀ x, IsKick (u x)) :
    IsPSD fun x y => seaDet kF fun z => conj (u y z) * u x z := by
  have h (x y) := (hu y).conjugate.mul (hu x)
  --> h : ∀ (x y : X), IsKick fun x_1 => (starRingEnd ℂ) (u y x_1) * u x x_1
  simp only [(h _ _).seaDet_eq]
  --> ⊢ IsPSD fun x y => fredholmDet (toeplitz ↑kF fun x_1 => (starRingEnd ℂ) (u y x_1) * u x x_1)
  refine .of_tendsto (.of_forall fun s => ?_) fun x y => ((h x y).hasDet kF).tendsto_det
  -- Each finite section is a Gram determinant.
  --> s : Finset (BasisIndex Orbital)
  --> ⊢ IsPSD fun x y => (finiteSection s (toeplitz ↑kF fun x_1 => (starRingEnd ℂ) (u y x_1) * u x x_1)).det
  refine (((IsPSD.gram (Prod.fst : Orbital × Orbital → _)).add (.gram Prod.snd)).det.comp
    fun x (i : s) =>
      (toeplitz kF (u x) (fixedBasis i.1), excitation kF (u x) (fixedBasis i.1))).congr
    fun x y => ?_
  --> x y : X  ⊢ (long)
  rw [toeplitz_mul kF (hu y).conjugate.memLp (hu x).memLp, ← star_toeplitz kF (hu y).memLp]
  simp only [finiteSection, add_apply, mul_apply_eq_comp, inner_add_right, inner_star_apply,
    Complex.conj_conj]

/-- The overlap of two kicked seas, in terms of their particle-hole amplitudes. -/
theorem seaDet_mul_conj (hu : IsWeakKick kF u) (hv : IsWeakKick kF v) :
    seaDet kF (fun z => u z * conj (v z)) = conj (seaDet kF v) *
      fredholmDet (1 + star (amplitude kF v) * amplitude kF u) * seaDet kF u := by
  have e : seaDet kF (fun z => conj (v z)) = conj (seaDet kF v) := hv.seaMoment_conj kF _ _
  simpa only [Complex.conj_conj, ← star_mul, e, mul_comm (u _), amplitude] using
    (hv.conjugate.seaDet_mul kF hu.1 (R := star (seaInverse kF v))
      (by rw [← star_toeplitz kF hv.memLp, ← star_mul, hv.inverse_mul, star_one])
      hu.inverse_mul).2.2

/-- A kick that excites few pairs has a mean close to 1. -/
theorem exp_le_norm_seaDet (hu : IsWeakKick kF u) (ha : HSLe (amplitude kF u) a)
    (hb : HSLe (star (amplitude kF u) * amplitude kF u) b) :
    exp (-(b ^ 2 / 2 + a ^ 2) / 2) ≤ ‖seaDet kF u‖ := by
  have e := (congrArg norm (seaDet_mul_conj hu hu)).le
  --> e : ‖seaDet ↑kF fun z => u z * (starRingEnd ℂ) (u z)‖ ≤ ‖(starRingEnd ℂ) (seaDet (↑kF) u) * fredholmDet (1 + star (amplitude (↑kF) u) * amplitude (↑kF) u) * seaDet (↑kF) u‖
  simp only [Complex.mul_conj', hu.norm_eq, Complex.ofReal_one, one_pow, seaDet_one, norm_one,
    norm_mul, Complex.norm_conj, fredholmDet_one_add] at e
  --> e : 1 ≤ ‖seaDet (↑kF) u‖ * (‖carlemanDet (star (amplitude (↑kF) u) * amplitude (↑kF) u)‖ * ‖Complex.exp (trace (star (amplitude (↑kF) u) * amplitude (↑kF) u))‖) * ‖seaDet (↑kF) u‖
  grw [hb.1.norm_carlemanDet_le, ← hsInner, ha.1.hsInner_self, Complex.norm_exp_ofReal, ha.sq_le,
    hb.sq_le, ← exp_add] at e
  --> e : 1 ≤ ‖seaDet (↑kF) u‖ * rexp (b ^ 2 / 2 + a ^ 2) * ‖seaDet (↑kF) u‖
  rwa [exp_half, sqrt_le_left (norm_nonneg _), exp_neg, inv_le_iff_one_le_mul₀ (exp_pos _), sq ‖_‖,
    mul_right_comm]

/-- `severalPoly` is a polynomial with positive coefficients, so it preserves factoring. -/
theorem _root_.Jellium.Math.Factors.severalPoly [MeasurableSpace X]
    {f g h : X → X → ℂ} (hf : Factors f a) (hg : Factors g b) (hh : Factors h c) :
    Factors (fun x y => severalPoly (f x y) (g x y) (h x y)) (severalPoly a b c) :=
  (hf.mul ((hf.add (hg.add hh)).add (hg.mul hh))).add ((hg.mul (hg.add hh)).add (hh.mul hh))

namespace IsPairState

variable (kF) (h : IsPairState J)
include h

/-- The noise is a positive semidefinite kernel on dipoles. -/
theorem isPSD_noise : IsPSD fun A B => noise (J 2) A B := by
  have hS := h.schwartz 2 (by decide)
  --> hS : IsSchwartz fun x => ↑(J 2 x)
  have point : IsPSD fun x y : Space => hat (hat (J 2 ·)) (x - y) := by
    refine .integral
      (fun k => ((IsPSD.rankOne (fourierWave · k)).const_mul (h.positive k).1).congr fun x y => ?_)
      fun _ _ => integrable_fourierWave_mul hS.hat.integrable
    --> k x y : Space
    --> ⊢ ↑(hat (fun x => ↑(J 2 x)) k).re * (fourierWave x k * (starRingEnd ℂ) (fourierWave y k)) = fourierWave (x - y) k * hat (fun x => ↑(J 2 x)) k
    rw [← Complex.eq_re_of_ofReal_le (h.positive k), mul_comm, fourierWave_comm x,
      fourierWave_comm y, conj_fourierWave, ← fourierWave_add, fourierWave_comm, sub_eq_add_neg]
  refine ((point.combine (fun _ => ![1, -1]) fun A : Dipole => ![-A.1, -A.2]).const_mul
    (a := ((2 * π) ^ 3)⁻¹) (by positivity)).congr fun A B => ?_
  --> A B : Dipole
  --> ⊢ ↑((2 * π) ^ 3)⁻¹ * ∑ i, ∑ j, ![1, -1] i * (starRingEnd ℂ) (![1, -1] j) * hat (hat fun x => ↑(J 2 x)) (![-A.1, -A.2] i - ![-B.1, -B.2] j) = ↑(noise (J 2) A B)
  simp only [hS.hat_hat, Fin.sum_univ_two, Matrix.cons_val, neg_sub_neg, neg_sub, noise, map_neg,
    map_one]
  --> ⊢ ↑((2 * π) ^ 3)⁻¹ * (1 * 1 * (↑((2 * π) ^ 3) * ↑(J 2 (A.1 - B.1))) + 1 * -1 * (↑((2 * π) ^ 3) * ↑(J 2 (A.1 - B.2))) + (-1 * 1 * (↑((2 * π) ^ 3) * ↑(J 2 (A.2 - B.1))) + -1 * -1 * (↑((2 * π) ^ 3) * ↑(J 2 (A.2 - B.2))))) = ↑(J 2 (A.1 - B.1) - J 2 (A.1 - B.2) - J 2 (A.2 - B.1) + J 2 (A.2 - B.2))
  push_cast; /-> ⊢ ((2 * ↑π) ^ 3)⁻¹ * (1 * 1 * ((2 * ↑π) ^ 3 * ↑(J 2 (A.1 - B.1))) + 1 * -1 * ((2 * ↑π) ^ 3 * ↑(J 2 (A.1 - B.2))) + (-1 * 1 * ((2 * ↑π) ^ 3 * ↑(J 2 (A.2 - B.1))) + -1 * -1 * ((2 * ↑π) ^ 3 * ↑(J 2 (A.2 - B.2))))) = ↑(J 2 (A.1 - B.1)) - ↑(J 2 (A.1 - B.2)) - ↑(J 2 (A.2 - B.1)) + ↑(J 2 (A.2 - B.2)) -/ field

/-- Reversing a dipole conjugates its kick. So the mean of one kick times a reversed one is a
positive kernel, jointly in the two kinds of kick that a medium feels. -/
theorem isPSD_jointKick (hst : OneMedium s t) :
    IsPSD fun x y : Bool × Dipole => jointKick kF J (cond x.1 s t) (cond y.1 s t) x.2 y.2.swap := by
  obtain ⟨hs, ht⟩ | ⟨rfl, rfl⟩ := hst
  --> hs : s < 2;  ht : t < 2
  · have lt : ∀ i, cond i s t < 2 := Bool.rec ht hs
    simp only [jointKick, ite_eq_left (lt _), dipoleKick_reverse, mul_comm _ (conj _)]
    --> ⊢ IsPSD fun x y => seaDet ↑kF fun z => (starRingEnd ℂ) (dipoleKick (J (bif y.1 then s else t)) y.2 z) * dipoleKick (J (bif x.1 then s else t)) x.2 z
    exact isPSD_seaDet_mul fun _ => isKick_dipoleKick (h.central _ (Nat.lt_succ_of_lt (lt _))).1 _
  --> ⊢ IsPSD fun x y => jointKick kF J (bif x.1 then 2 else 2) (bif y.1 then 2 else 2) x.2 (Prod.swap y.2)
  refine ((h.isPSD_noise.exp.scale fun A => exp (-noise (J 2) A A / 2)).comp Prod.snd).congr
    fun x y => ?_
  --> x y : Bool × Dipole
  --> ⊢ ↑(rexp (-noise (J 2) x.2 x.2 / 2)) * (starRingEnd ℂ) ↑(rexp (-noise (J 2) y.2 y.2 / 2)) * Complex.exp ↑(noise (J 2) x.2 y.2) = …
  rw [Complex.conj_ofReal]
  --> ⊢ ↑(rexp (-noise (J 2) x.2 x.2 / 2)) * ↑(rexp (-noise (J 2) y.2 y.2 / 2)) * Complex.exp ↑(noise (J 2) x.2 y.2) = …
  simp [jointKick, noise_reverse, exp_add]

theorem norm_jointKick_le (hst : OneMedium s t) (A B : Dipole) : ‖jointKick kF J s t A B‖ ≤ 1 :=
  (h.isPSD_jointKick kF hst).norm_le_of_diag (by simp only [jointKick_self]; simp) (true, A)
    (false, B.swap)

theorem measurable_jointKick (hs : s < 3) (ht : t < 3) :
    Measurable fun p : Dipole × Dipole => jointKick kF J s t p.1 p.2 := by
  have hJ (s hs) : Continuous (J s) := Complex.continuous_re.comp (h.schwartz s hs).continuous
  obtain ⟨_, _, _⟩ := And.intro (hJ s hs) (And.intro (hJ t ht) (hJ 2 (by decide)))
  --> left✝¹ : Continuous (J s);  left✝ : Continuous (J t);  right✝ : Continuous (J 2)
  exact .ite (.const _)
    (isBdd_seaMoment (x := fun _ => ![]) (fun p : Dipole × Dipole =>
        (isKick_dipoleKick (h.central s hs).1 p.1).mul (isKick_dipoleKick (h.central t ht).1 p.2))
      (Continuous.measurable (by unfold dipoleKick; fun_prop)) measurable_const).1
    (by unfold noise; /-> ⊢ Measurable fun p => ↑(rexp (-(J 2 (p.1.1 - p.1.1) - J 2 (p.1.1 - p.1.2) - J 2 (p.1.2 - p.1.1) + J 2 (p.1.2 - p.1.2)) / 2 + -(J 2 (p.2.1 - p.2.1) - J 2 (p.2.1 - p.2.2) - J 2 (p.2.2 - p.2.1) + J 2 (p.2.2 - p.2.2)) / 2 + -(J 2 (p.1.1 - p.2.1) - J 2 (p.1.1 - p.2.2) - J 2 (p.1.2 - p.2.1) + J 2 (p.1.2 - p.2.2)))) -/ fun_prop)

variable [MeasurableSpace X] {α β : X → Dipole} (hα : Measurable α) (hβ : Measurable β)
  (hd : ∀ x, HasLength (α x) d) (hd' : ∀ x, HasLength (β x) d')
include hα hβ hd hd'

/-- The covariance of the kicks on several media. -/
theorem factors_prod {ι : Type} [Fintype ι] (kF : ι → Fermi) (s t : ι → ℕ)
    (hst : ∀ i, OneMedium (s i) (t i)) :
    let z := ∏ i, meanKick (kF i) J (s i) (upright d)
    let z' := ∏ i, meanKick (kF i) J (t i) (upright d')
    Factors (fun x y => ∏ i, jointKick (kF i) J (s i) (t i) (α x) (β y) - z * z')
      (√(1 - ‖z‖ ^ 2) * √(1 - ‖z'‖ ^ 2)) := by
  have lt (c i) : cond c (s i) (t i) < 3 := by have := hst i; /-> this : OneMedium (s i) (t i) -/ grind
  -- A point gives no kick. If we project it out, we subtract the product of the means.
  have psd := (IsPSD.prod univ fun i => h.isPSD_jointKick (kF i) (hst i)).sub_line (true, 0, 0)
  simp only [jointKick_self, prod_const_one, one_mul] at psd
  --> psd : IsPSD fun x y => ∏ i, jointKick (kF i) J (bif x.1 then s i else t i) (bif y.1 then s i else t i) x.2 (Prod.swap y.2) - (∏ x_1, jointKick (kF x_1) J (bif x.1 then s x_1 else t x_1) (bif true then s x_1 else t x_1) x.2 (0, 0).swap) * (starRingEnd ℂ) (∏ x, jointKick (kF x) J (bif y.1 then s x else t x) (bif true then s x else t x) y.2 (0, 0).swap)
  simp only [Prod.swap_prod_mk, jointKick_point] at psd
  --> psd : IsPSD fun x y => … - (∏ x_1, meanKick (kF x_1) J (bif x.1 then s x_1 else t x_1) x.2) * (starRingEnd ℂ) (∏ x, meanKick (kF x) J (bif y.1 then s x else t x) y.2)
  have mean {A d} (hA : HasLength A d) (c i) := hA.meanKick_eq (kF := kF i) h.central (lt c i)
  --> mean : ∀ {A : Dipole} {d : ℝ}, HasLength A d → ∀ (c : Bool) (i : ι), meanKick (kF i) J (bif c then s i else t i) A = meanKick (kF i) J (bif c then s i else t i) (upright d)
  refine (Factors.of_isPSD psd (fun γ => ∃ c α, Measurable α ∧ γ = fun x => (c, α x)) ?_
    ⟨true, _, hα, rfl⟩ ⟨false, _, measurable_swap.fun_comp hβ, rfl⟩ (fun x => ?_) fun x => ?_).congr
    fun x y => ?_
  · rintro _ _ ⟨c, α, hα, rfl⟩ ⟨c', β, hβ, rfl⟩
    --> hα✝ : Measurable α✝;  hβ✝ : Measurable β✝;  hd : ∀ (x : X), HasLength (α✝ x) d
    --> hd' : ∀ (x : X), HasLength (β✝ x) d';  c c' : Bool  ⊢ (long)
    have joint (c c' i) := h.measurable_jointKick (kF i) (lt c i) (lt c' i)
    --> joint : ∀ (c c' : Bool) (i : ι), Measurable fun p => jointKick (kF i) J (bif c then s i else t i) (bif c' then s i else t i) p.1 p.2
    --> ⊢ (long)
    have own (c) := measurable_fun_prod univ fun i _ =>
      (joint c c i).fun_comp (measurable_prodMk_right (y := (0, 0)))
    --> own : ∀ (c : Bool), Measurable fun a => ∏ i, jointKick (kF i) J (bif c then s i else t i) (bif c then s i else t i) (a, 0, 0).1 (a, 0, 0).2
    --> ⊢ (long)
    simp only [jointKick_point] at own
    --> own : ∀ (c : Bool), Measurable fun a => ∏ x, meanKick (kF x) J (bif c then s x else t x) a  ⊢ (long)
    exact (measurable_fun_prod _
      fun i _ => (joint c c' i).fun_comp (hα.prodMap (measurable_swap.comp hβ))).sub
      (((own c).fun_comp (hα.comp measurable_fst)).mul
        (Complex.continuous_conj.measurable.fun_comp ((own c').fun_comp (hβ.comp measurable_snd))))
  --> x : X
  --> ⊢ (∏ i, jointKick (kF i) J (bif (true, α x).1 then s i else t i) (bif (true, α x).1 then s i else t i) (true, α x).2 (Prod.swap (true, α x).2) - (∏ x_1, meanKick (kF x_1) J (bif (true, α x).1 then s x_1 else t x_1) (true, α x).2) * (starRingEnd ℂ) (∏ x_1, meanKick (kF x_1) J (bif (true, α x).1 then s x_1 else t x_1) (true, α x).2)).re ≤ 1 - ‖…‖ ^ 2
  iterate 2
    simp only [jointKick_self, prod_const_one, Complex.mul_conj', mean (hd x), mean (hd' x).swap]
    norm_cast
  --> x y : X  ⊢ (long)
  simp only [mean (hd x), mean (hd' y).swap, map_prod, conj_meanKick h.central (lt _ _)]
  --> ⊢ ∏ x_1, jointKick (kF x_1) J (bif true then s x_1 else t x_1) (bif false then s x_1 else t x_1) (α x) (Prod.swap (β y)).swap - (∏ x, meanKick (kF x) J (bif true then s x else t x) (upright d)) * ∏ x, meanKick (kF x) J (bif false then s x else t x) (upright d') = … - (∏ i, meanKick (kF i) J (s i) (upright d)) * ∏ i, meanKick (kF i) J (t i) (upright d')
  rfl

/-- A covariance factors through a Hilbert space, with the standard deviations as norms. -/
theorem factors_kinship (hst : OneMedium s t) (ha : a ∈ Set.Ioc 0 ‖meanKick kF J s (upright d)‖)
    (hb : b ∈ Set.Ioc 0 ‖meanKick kF J t (upright d')‖) :
    Factors (fun x y => kinship kF J d d' s t (α x) (β y))
      (1 / (a * b) * (√(1 - a ^ 2) * √(1 - b ^ 2))) := by
  have key := h.factors_prod hα hβ hd hd' (fun _ : Unit => kF) (fun _ => s)
    (fun _ => t) fun _ => hst
  --> key : have z := ∏ i, meanKick kF J s (upright d); have z' := ∏ i, meanKick kF J t (upright d'); Factors (fun x y => ∏ i, jointKick kF J s t (α x) (β y) - z * z') (√(1 - ‖z‖ ^ 2) * √(1 - ‖z'‖ ^ 2))
  obtain ⟨⟨_, _⟩, _, _⟩ := And.intro ha hb
  --> left✝¹ : 0 < a;  right✝¹ : a ≤ ‖meanKick kF J s (upright d)‖;  left✝ : 0 < b
  --> right✝ : b ≤ ‖meanKick kF J t (upright d')‖
  simp (disch := omega) only [Fintype.prod_unique, kinship, (hd _).meanKick_eq h.central,
    (hd' _).meanKick_eq h.central] at key ⊢
  --> key : Factors (fun x y => jointKick kF J s t (α x) (β y) - meanKick kF J s (upright d) * meanKick kF J t (upright d')) (√(1 - ‖meanKick kF J s (upright d)‖ ^ 2) * √(1 - ‖meanKick kF J t (upright d')‖ ^ 2))
  --> ⊢ Factors (fun x y => (meanKick kF J s (upright d) * meanKick kF J t (upright d'))⁻¹ * (jointKick kF J s t (α x) (β y) - meanKick kF J s (upright d) * meanKick kF J t (upright d'))) …
  exact (key.mono (by gcongr)).const_mul (by rw [norm_inv, norm_mul, one_div]; /-> ⊢ (‖meanKick kF J s (upright d)‖ * ‖meanKick kF J t (upright d')‖)⁻¹ ≤ (a * b)⁻¹ -/ gcongr)

end IsPairState

end Jellium.TwoSided

end Jellium.Upper.TwoSided.Coherent.Variance

section Jellium.Upper.TwoSided.Coherent.Majorant

/-!
# A majorant of the coherent part

As a kernel, the coherent part is below the overlaps of a single quantum plus `several`. And a
larger kernel has a larger Coulomb energy.

The inequality of kernels is `IsPairState.isPSD_majorantExcess`.
-/

open MeasureTheory Finset Real Jellium.Kick Jellium.Math Jellium.Growth Jellium.Dipoles
open scoped Shortcuts ComplexConjugate

noncomputable section

namespace Jellium.TwoSided

section Definitions

variable (seas seas' : ℕ → Fermi) (J : ℕ → Space → ℝ) (d d' : ℝ) (s t τ : ℕ) (x y : Pose)

/-- The overlap of the pairs that two dipoles excite in a sea, with `J s` and `J t`. -/
def pairKernel : ℂ :=
  hsInner (poseAmplitude (seas' t) (dipoleKick (J t) (upright d')) y)
    (poseAmplitude (seas s) (dipoleKick (J s) (upright d)) x)

/-- The overlap of the quanta that two dipoles excite in the meter. -/
def noiseKernel : ℂ := noise (J 2) (dipole (pose x) d) (dipole (pose y) d')

/-- By how much the majorant exceeds the coherent part, relative to the means of the kicks. -/
def majorantExcess : ℂ :=
  letI A := dipole (pose x) d
  letI B := (dipole (pose y) d').swap
  several seas J d d' τ A B + (pairKernel seas seas' J d d' 0 τ x y +
      pairKernel seas seas' J d d' 1 (1 - τ) x y + noiseKernel J d d' x y) -
    coherent seas J τ A B / (ownDet seas J d * ownDet seas' J d')

end Definitions

namespace IsPairState

variable {ι : Type} {J : ℕ → Space → ℝ} (h : IsPairState J)
include h

/-- The variance of a unitary operator with the mean `z` is `1 - |z|²`. -/
theorem factors_coherent {seas seas' : ℕ → Fermi}
    {τ : ℕ} (hτ : RelativeSpin seas seas' τ) (d d' : ℝ) :
    Factors (fun x y => coherent seas J τ (dipole (pose x) d) (dipole (pose y) d').swap)
      (√(1 - ‖ownDet seas J d‖ ^ 2) * √(1 - ‖ownDet seas' J d'‖ ^ 2)) := by
  obtain ⟨lt, own, other⟩ := hτ
  --> lt : τ < 2;  own : seas' 0 = seas τ;  other : seas' 1 = seas (1 - τ)
  have len (d x) : HasLength (dipole (pose x) d) d := ⟨_, rfl⟩
  have key := h.factors_prod (measurable_dipole_pose d)
    (measurable_swap.fun_comp (measurable_dipole_pose d')) (len d) (len d' · |>.swap)
    ![seas 2, seas 0, seas 1] ![2, 0, 1] ![2, τ, 1 - τ] (by interval_cases τ <;> decide)
  --> key : have z := ∏ i, meanKick (![seas 2, seas 0, seas 1] i) J (![2, 0, 1] i) (upright d); have z' := ∏ i, meanKick (![seas 2, seas 0, seas 1] i) J (![2, τ, 1 - τ] i) (upright d'); Factors (fun x y => ∏ i, jointKick (![seas 2, seas 0, seas 1] i) J (![2, 0, 1] i) (![2, τ, 1 - τ] i) (dipole (pose x) d) (Prod.swap (dipole (pose y) d')) - z * z') (√(1 - ‖z‖ ^ 2) * √(1 - ‖z'‖ ^ 2))
  simp (disch := omega) only [Fin.prod_univ_three, Matrix.cons_val, coherent_eq_sub, ownDet,
    own, other, (len d _).meanKick_eq h.central, (len d' _).swap.meanKick_eq h.central,
    meanKick_congr (kF := seas' 2) (kF' := seas 2)] at key ⊢
  refine (key.congr fun x y => by ring).mono (le_of_eq ?_)
  interval_cases τ <;> ring_nf

/-- **The coherent part is below its majorant**, for dipoles with any lengths `d` and spins `σ`. -/
theorem isPSD_majorantExcess {seas : ι → ℕ → Fermi} {d : ι → ℝ} (σ : ι → ℕ)
    (hu : ∀ i, ∀ s < 2, IsWeakKick (seas i s) (dipoleKick (J s) (upright (d i))))
    (hσ : ∀ i j, RelativeSpin (seas i) (seas j) ((σ i + σ j) % 2)) :
    IsPSD fun x y : ι × Pose =>
      majorantExcess (seas x.1) (seas y.1) J (d x.1) (d y.1) ((σ x.1 + σ y.1) % 2) x.2 y.2 := by
  have weak (x : ι × Pose) (s hs) := isWeakKick_motion (pose x.2) (hu x.1 s hs)
  --> weak : ∀ (x : ι × Pose), ∀ s < 2, IsWeakKick ↑(seas x.1 s) fun x_1 => dipoleKick (J s) (upright (d x.1)) ((AffineIsometryEquiv.symm (pose x.2)) x_1)
  have ne (i s) := meanKick_ne_zero (hu i s)
  -- A single quantum leads, both in the seas and in the meter.
  --> ne : ∀ (i : ι) (s : ℕ), meanKick (seas i s) J s (upright (d i)) ≠ 0
  have leads (k : ℕ) := leads_fredholmDet (X := ι × Pose)
    (A := fun x =>
      letI s := (σ x.1 + k) % 2
      poseAmplitude (seas x.1 s) (dipoleKick (J s) (upright (d x.1))) x.2)
    fun x => ((weak x _ (by omega)).isHS _).mul_right _
  have meter := leads_exp (h.isPSD_noise.comp fun x : ι × Pose => dipole (pose x.2) (d x.1))
  --> meter : Leads (fun x y => ↑(noise (J 2) (dipole (pose x.2) (d x.1)) (dipole (pose y.2) (d y.1)))) fun x y => Complex.exp ↑(noise (J 2) (dipole (pose x.2) (d x.1)) (dipole (pose y.2) (d y.1)))
  refine (((leads 0).add (leads 1)).add meter).congr fun x y => ?_
  -- It remains to write the coherent part in terms of these overlaps.
  --> x y : ι × Pose  ⊢ (long)
  have hA : HasLength (dipole (pose x.2) (d x.1)) _ := ⟨_, rfl⟩
  --> hA : HasLength (dipole (pose x.2) (d x.1)) (d x.1)  ⊢ (long)
  have hB : HasLength (dipole (pose y.2) (d y.1)).swap _ := .swap ⟨_, rfl⟩
  --> hB : HasLength (Prod.swap (dipole (pose y.2) (d y.1))) (d y.1)  ⊢ (long)
  have own (i) : ownDet (seas i) J (d i) ≠ 0 := by simp [ownDet, ne]
  rw [majorantExcess, coherent_eq_several h.central hA hB (ne _) (ne _) (hσ ..),
    mul_div_cancel_left₀ _ (mul_ne_zero (own _) (own _))]
  have p {s t D} (same : t < 2 → seas y.1 t = seas x.1 s) :=
    kinship_eq (D := D) h.central hA hB (ne _ s) (meanKick_congr same ▸ ne _ t)
  --> p : ∀ {s t : ℕ} {D : ℂ}, (t < 2 → seas y.1 t = seas x.1 s) → OneMedium s t → jointKick (seas x.1 s) J s t (dipole (pose x.2) (d x.1)) (Prod.swap (dipole (pose y.2) (d y.1))) = meanKick (seas x.1 s) J s (dipole (pose x.2) (d x.1)) * D * meanKick (seas x.1 s) J t (Prod.swap (dipole (pose y.2) (d y.1))) → kinship (seas x.1 s) J (d x.1) (d y.1) s t (dipole (pose x.2) (d x.1)) (Prod.swap (dipole (pose y.2) (d y.1))) = D - 1
  --> ⊢ (long)
  have kick (s) (hs : s < 2) (g d) : dipoleKick (J s) (dipole g d) = _ :=
    (h.central s (by omega)).kick_motion g (upright d)
  --> kick : ∀ s < 2, ∀ (g : RigidMotion) (d : ℝ), dipoleKick (J s) (dipole g d) = fun z => dipoleKick (J s) (upright d) ((AffineIsometryEquiv.symm g) z)
  --> ⊢ (long)
  have sea {s t} (same : seas x.1 s = seas y.1 t) (hs : s < 2) (ht : t < 2) :=
    p (fun _ => same.symm) (.inl ⟨hs, ht⟩) (by
      --> s t : ℕ;  same : seas x.1 s = seas y.1 t;  hs : s < 2;  ht : t < 2
      --> ⊢ jointKick (seas x.1 s) J s t (dipole (pose x.2) (d x.1)) (Prod.swap (dipole (pose y.2) (d y.1))) = meanKick (seas x.1 s) J s (dipole (pose x.2) (d x.1)) * ?m.311 same hs ht * meanKick (seas x.1 s) J t (Prod.swap (dipole (pose y.2) (d y.1)))
      rw [jointKick, meanKick, meanKick, ite_eq_left hs, ite_eq_left hs, ite_eq_left ht,
        dipoleKick_reverse, kick s hs, kick t ht,
        seaDet_mul_conj (weak x s hs) (same ▸ weak y t ht),
        show seaDet _ _ = conj (seaDet _ _) from (weak y t ht).seaMoment_conj (seas x.1 s) _ _,
        mul_rotate, mul_comm (fredholmDet _)])
  -- The two spins decide which kicks meet in which sea.
  obtain ⟨lt, own, other⟩ := (hσ x.1 y.1).symm
  --> lt : (σ x.1 + σ y.1) % 2 < 2;  own : seas x.1 0 = seas y.1 ((σ x.1 + σ y.1) % 2)
  --> other : seas x.1 1 = seas y.1 (1 - (σ x.1 + σ y.1) % 2)  ⊢ (long)
  simp only [sea own two_pos lt, sea other one_lt_two (by omega),
    p (by omega) (.inr ⟨rfl, rfl⟩) (jointKick_meter ..), noise_reverse, Complex.ofReal_neg, neg_neg,
    pairKernel, noiseKernel, poseAmplitude]
  obtain e | e := (σ x.1).mod_two_eq_zero_or_one <;>
    obtain e' | e' := (σ y.1).mod_two_eq_zero_or_one
  --> e : σ x.1 % 2 = 0;  e' : σ y.1 % 2 = 0  ⊢ (long)
  all_goals
    simp only [Nat.add_mod (σ _), e, e', Nat.reduceMod, Nat.reduceAdd, Nat.reduceSub] at own other ⊢
    rw [own, other]
    ring

end IsPairState

end Jellium.TwoSided

end

end Jellium.Upper.TwoSided.Coherent.Majorant

/-!
----------------------------------------------------------------------------------------------------
# Chapter 7. Growth and decay

The density matrices are entire functions of the dipoles. Their growth in complex strips controls
all our quadratures, and their decay lets us stop at a finite distance.

* `Growth.Sources`: The moments of the sea for complex kicks and complex points
* `Growth.Link`: Two complex kicks in one sea
* `Growth.Kicks`: The kick and the phase of dipoles with complex ends
* `Growth.Noise`: The meter's noise, for complex ends
* `Growth.Bias`: What a complex end costs
* `Growth.Generating`: Two sources in the sea
* `Growth.Continuation`: The two-body density matrix for complex ends
* `TwoSided.Numbering`: The spins of the certificate
* `TwoSided.Radial`: The radial functions of the state are finite Laguerre series
* `Growth.Extension`: Laguerre series at complex points
* `Growth.Cells`: Tight bounds on a series in a strip
* `Growth.Strips`: The constants of `Sizes.py` bound the two-body density matrix
* `Growth.Decay`: The `L²` norm of a function outside a ball
* `Growth.FreeHole`: The exchange hole of the free sea, and its majorants
* `Growth.Swing`: How much a pair function can change over a given distance
* `Growth.Layers`: The field of a dipole, layer by layer
* `Growth.Holes`: The hole of a dipole
* `Growth.SpinPair`: The correlation for one pair of spins
* `Growth.Spins`: The residual, for each pair of spins
* `Growth.Residual`: The decay of the residual
* `TwoSided.Growth`: A priori bounds on the two-body density matrix
* `Growth.Distant`: The determinants of distant kicks multiply
* `Growth.Apart`: The end of a dipole sees only the other kick
-/

section Jellium.Upper.Growth.Sources

/-!
# The moments of the sea for complex kicks and complex points

The hole `P(· - y)` is entire in `y`, and grows slowly, as its momenta are below `kF ≤ 1`. A kick
`u` that is not a pure phase costs at most `exp (ρ ∫ (|u| - 1))`, as it would for independent
particles of the sea's density `ρ`. We generate the moments by adding sources of rank one to `T[u]`.

A *moment* is the factor that one sea contributes to a density matrix of the kicked gas. It is the
derivative of the determinant with respect to its sources, so we never need an inverse. The *height*
of a complex point is the length of its imaginary part.

## Main statements

* `norm_complexVec_sq_le`: the norm of a hole at a given height.
* `detLe_compress` and `norm_complexMoment_le`: the bounds on the determinant and the one-body
  moment.
* `differentiable_sourceDet`: they are entire.

## This folder

We integrate the correlation of two dipoles by quadrature rules. To bound their errors, we give the
dipoles' ends complex coordinates, and bound how fast the correlation can grow there. This folder
has the tools for that, which build on `Math/Complex`.
-/

open MeasureTheory Metric Real Jellium.Kick Jellium.Math
open Complex (I)
open scoped Shortcuts ComplexConjugate ComplexInnerProductSpace

namespace Jellium.Growth

variable {kF : ℝ}

/-- The density of the larger sea, and so of either spin in an unpolarised gas. -/
noncomputable abbrev ν : ℝ := fermiKernel 1 0

theorem ν_eq : ν = 1 / (6 * π ^ 2) := by rw [ν, fermiKernel_zero zero_le_one, one_pow]

theorem ν_pos : 0 < ν := by rw [ν_eq]; positivity

theorem norm_fermiVec_eq (y : Space) : ‖fermiVec 1 y‖ = √ν := by
  rw [ν, ← norm_fermiVec_sq 1 y, sqrt_sq (norm_nonneg _)]

/-! ### Holes at complex points -/

section Holes

variable (p q : ComplexPoint) {σ : ℝ}

variable (kF) in
/-- The Fourier transform of `P(· - p)`. -/
noncomputable def complexWave : Space → ℂ :=
  (ball 0 kF).indicator fun k => ((2 * π) ^ 3)⁻¹ • Complex.exp ((ofSpace k).dot p * I)

theorem complexWave_ofSpace (y : Space) : complexWave kF (ofSpace y) = fermiWave kF y := by
  simp [complexWave, fermiWave, fourierWave, ComplexPoint.ofSpace_dot]

/-- A free hole depends analytically on its position, since its momenta are bounded. -/
theorem isEntireField_complexWave : IsEntireField (complexWave kF) := by
  have hm (p) : Measurable (complexWave kF p) :=
    .indicator (by simp only [ComplexPoint.ofSpace_dot]; fun_prop) measurableSet_ball
  have h₀ := IsEntireField.const (E := ComplexPoint) (g := (ball 0 kF).indicator fun _ => 1)
    (measurable_const.indicator measurableSet_ball)
    ((integrableOn_const measure_ball_lt_top.ne).integrable_indicator measurableSet_ball)
    (norm_indicator_le_norm_self _)
  --> h₀ : IsEntireField fun x => (ball 0 kF).indicator fun x => 1
  refine h₀.of_le hm (fun k => ?_)
      ((ComplexPoint.continuous_im.norm.const_mul kF).rexp.const_mul ‖((2 * π) ^ 3)⁻¹‖)
      (fun p k => ?_) <;>
    simp only [complexWave, Set.indicator] <;> split_ifs with hk
  --> k : Space;  hk : k ∈ ball 0 kF
  --> ⊢ Differentiable ℂ fun x => ((2 * π) ^ 3)⁻¹ • Complex.exp ((ofSpace k).dot x * I)
  · simp only [ComplexPoint.dot, Complex.real_smul]; /-> ⊢ Differentiable ℂ fun x => ↑((2 * π) ^ 3)⁻¹ * Complex.exp ((∑ i, ofSpace k i * x i) * I) -/ fun_prop
  --> k : Space;  hk : k ∉ ball 0 kF  ⊢ Differentiable ℂ fun x => 0
  · exact differentiable_const _
  --> p : ComplexPoint;  k : Space;  hk : k ∈ ball 0 kF
  --> ⊢ ‖((2 * π) ^ 3)⁻¹ • Complex.exp ((ofSpace k).dot p * I)‖ ≤ ‖1‖ * (‖((2 * π) ^ 3)⁻¹‖ * rexp (kF * ‖p.im‖))
  · rw [norm_one, one_mul, norm_smul, Complex.norm_exp]
    --> ⊢ ‖((2 * π) ^ 3)⁻¹‖ * rexp ((ofSpace k).dot p * I).re ≤ ‖((2 * π) ^ 3)⁻¹‖ * rexp (kF * ‖p.im‖)
    refine mul_le_mul_of_nonneg_left (exp_le_exp.2 ?_) (norm_nonneg _)
    --> ⊢ ((ofSpace k).dot p * I).re ≤ kF * ‖p.im‖
    simpa [ComplexPoint.ofSpace_dot] using
      (neg_le_abs _).trans ((abs_real_inner_le_norm k p.im).trans
        (mul_le_mul_of_nonneg_right (mem_ball_zero_iff.1 hk).le (norm_nonneg _)))
  --> p : ComplexPoint;  k : Space;  hk : k ∉ ball 0 kF
  --> ⊢ ‖0‖ ≤ ‖0‖ * (‖((2 * π) ^ 3)⁻¹‖ * rexp (kF * ‖p.im‖))
  · rw [norm_zero, zero_mul]

theorem memLp_complexWave : MemLp (complexWave kF p) 2 :=
  have h := isEntireField_complexWave (kF := kF)
  (memLp_two_iff_integrable_sq_norm (h.integrable p).1).2
    (((h.integrable p).mul_of_top_left (h.memLp p)).norm.congr (by simp [sq]))

variable (kF) in
/-- The orbital `P(· - p)`. -/
noncomputable def complexVec : Orbital :=
  (Orbital.exists_toFun_eq
    (memLp_hat (isEntireField_complexWave.integrable p) (memLp_complexWave (kF := kF) p))).choose

theorem toFun_complexVec : (complexVec kF p).toFun =ᵐ[volume] hat (complexWave kF p) :=
  Exists.choose_spec (p := fun v : Orbital => v.toFun =ᵐ[volume] _) _

attribute [irreducible] complexVec

theorem complexVec_ofSpace (y : Space) : complexVec kF (ofSpace y) = fermiVec kF y :=
  Orbital.ext ((toFun_complexVec _).trans
    (by rw [complexWave_ofSpace, hat_fermiWave]; /-> ⊢ (fun x => ↑(fermiKernel kF (x - y))) =ᵐ[volume] (fermiVec kF y).toFun -/ exact (toFun_fermiVec kF y).symm))

/-- The density matrix of the sea at complex points. -/
theorem inner_complexVec :
    ⟪complexVec kF p, complexVec kF q⟫ = ∫ k, complexWave kF (q - star p) k := by
  have h := (isEntireField_complexWave (kF := kF)).integrable
  --> h : ∀ (x : ComplexPoint), Integrable (complexWave kF x) volume
  refine (Orbital.inner_eq _ _).trans (.trans (integral_congr_ae ?_)
    ((integral_conj_hat_mul (h p) (memLp_complexWave p) (h q) (memLp_complexWave q)).trans ?_))
  --> ⊢ (fun x => (complexVec kF q).toFun x * (starRingEnd ℂ) ((complexVec kF p).toFun x)) =ᵐ[volume] fun a => (starRingEnd ℂ) (hat (complexWave kF p) a) * hat (complexWave kF q) a
  · filter_upwards [toFun_complexVec (kF := kF) p, toFun_complexVec (kF := kF) q] with t h₁ h₂
    --> t : Space;  h₁ : (complexVec kF p).toFun t = hat (complexWave kF p) t
    --> h₂ : (complexVec kF q).toFun t = hat (complexWave kF q) t
    --> ⊢ (complexVec kF q).toFun t * (starRingEnd ℂ) ((complexVec kF p).toFun t) = (starRingEnd ℂ) (hat (complexWave kF p) t) * hat (complexWave kF q) t
    rw [h₁, h₂, mul_comm]
  --> ⊢ (2 * π) ^ 3 • ∫ (x : Space), (starRingEnd ℂ) (complexWave kF p x) * complexWave kF q x = …
  rw [← integral_smul]
  --> ⊢ ∫ (a : Space), (2 * π) ^ 3 • ((starRingEnd ℂ) (complexWave kF p a) * complexWave kF q a) = …
  refine integral_congr_ae (.of_forall fun k => ?_)
  --> k : Space  ⊢ (fun a => …) k = complexWave kF (q - star p) k
  simp only [complexWave, Set.indicator]
  --> ⊢ (2 * π) ^ 3 • ((starRingEnd ℂ) (if k ∈ ball 0 kF then ((2 * π) ^ 3)⁻¹ • Complex.exp ((ofSpace k).dot p * I) else 0) * if k ∈ ball 0 kF then ((2 * π) ^ 3)⁻¹ • Complex.exp ((ofSpace k).dot q * I) else 0) = if k ∈ ball 0 kF then ((2 * π) ^ 3)⁻¹ • Complex.exp ((ofSpace k).dot (q - star p) * I) else 0
  split_ifs
  --> h✝ : k ∈ ball 0 kF
  --> ⊢ (2 * π) ^ 3 • ((starRingEnd ℂ) (((2 * π) ^ 3)⁻¹ • Complex.exp ((ofSpace k).dot p * I)) * …) = …
  · rw [RCLike.conj_smul, smul_mul_assoc, smul_inv_smul₀ (by positivity), mul_smul_comm,
      ← Complex.exp_conj, ← Complex.exp_add]
    --> ⊢ ((2 * π) ^ 3)⁻¹ • Complex.exp ((starRingEnd ℂ) ((ofSpace k).dot p * I) + (ofSpace k).dot q * I) = …
    exact congrArg (_ • Complex.exp ·)
      (by simp [ComplexPoint.ofSpace_dot, inner_sub_right, inner_add_right]; /-> ⊢ -((↑(inner ℝ k p.re) + -(↑(inner ℝ k p.im) * I)) * I) + (↑(inner ℝ k q.re) + ↑(inner ℝ k q.im) * I) * I = (↑(inner ℝ k q.re) - ↑(inner ℝ k p.re) + (↑(inner ℝ k q.im) + ↑(inner ℝ k p.im)) * I) * I -/ ring)
  --> h✝ : k ∉ ball 0 kF  ⊢ (2 * π) ^ 3 • ((starRingEnd ℂ) 0 * 0) = 0
  · rw [mul_zero, smul_zero]

/-- The squared norm, as an integral over slices of the Fermi ball. -/
theorem norm_complexVec_sq (hk : 0 ≤ kF) :
    ‖complexVec kF p‖ ^ 2 = kF ^ 3 *
      (((2 * π) ^ 3)⁻¹ * ∫ x in -1..1, (1 ^ 2 - x ^ 2) * π * exp (-2 * (kF * ‖p.im‖ * x))) := by
  have e (k : Space) : (ofSpace k).dot (p - star p) * I = (-2 * inner ℝ k p.im : ℝ) := by
    simp [ComplexPoint.ofSpace_dot, inner_add_right, mul_assoc, two_mul]
  rw [← inner_self_eq_norm_sq (𝕜 := ℂ), inner_complexVec, complexWave,
    integral_indicator measurableSet_ball, integral_smul, RCLike.smul_re]
  --> ⊢ ((2 * π) ^ 3)⁻¹ * RCLike.re (∫ (a : Space) in ball 0 kF, Complex.exp ((ofSpace a).dot (p - star p) * I)) = …
  simp only [e, ← Complex.ofReal_exp, integral_complex_ofReal]
  --> ⊢ ((2 * π) ^ 3)⁻¹ * RCLike.re ↑(∫ (x : Space) in ball 0 kF, rexp (-2 * inner ℝ x p.im)) = …
  have scale := intervalIntegral.mul_integral_comp_mul_left (a := -1) (b := 1) (c := kF)
    (f := fun x => ((kF ^ 2 - x ^ 2) * π) • exp (-2 * (‖p.im‖ * x)))
  --> scale : kF * ∫ (x : ℝ) in -1..1, ((kF ^ 2 - (kF * x) ^ 2) * π) • rexp (-2 * (‖p.im‖ * (kF * x))) = ∫ (x : ℝ) in kF * -1..kF * 1, ((kF ^ 2 - x ^ 2) * π) • rexp (-2 * (‖p.im‖ * x))
  rw [mul_one, mul_neg_one] at scale
  --> scale : … = ∫ (x : ℝ) in -kF..kF, …
  rw [integral_ball_comp_inner (f := fun x => exp (-2 * x)) hk (by fun_prop), ← scale]
  --> ⊢ ((2 * π) ^ 3)⁻¹ * RCLike.re ↑(kF * ∫ (x : ℝ) in -1..1, ((kF ^ 2 - (kF * x) ^ 2) * π) • rexp (-2 * (‖p.im‖ * (kF * x)))) = …
  simp only [RCLike.re_to_complex, Complex.ofReal_re, ← intervalIntegral.integral_const_mul]
  --> ⊢ ∫ (x : ℝ) in -1..1, ((2 * π) ^ 3)⁻¹ * (kF * …) = ∫ (x : ℝ) in -1..1, kF ^ 3 * (((2 * π) ^ 3)⁻¹ * ((1 ^ 2 - x ^ 2) * π * rexp (-2 * (kF * ‖p.im‖ * x))))
  exact intervalIntegral.integral_congr fun x _ => by simp only [smul_eq_mul]; /-> x : ℝ;  x✝ : x ∈ Set.uIcc (-1) 1  ⊢ ((2 * π) ^ 3)⁻¹ * (kF * ((kF ^ 2 - (kF * x) ^ 2) * π * rexp (-2 * (‖p.im‖ * (kF * x))))) = … -/ ring_nf

theorem continuous_norm_complexVec : Continuous (‖complexVec kF ·‖) := by
  refine .congr (.sqrt ?_) fun _ => sqrt_sq (norm_nonneg _)
  --> ⊢ Continuous fun x => ‖complexVec kF x‖ ^ 2
  simp only [← inner_self_eq_norm_sq (𝕜 := ℂ), inner_complexVec]
  --> ⊢ Continuous fun x => RCLike.re (∫ (k : Space), complexWave kF (x - star x) k)
  exact Complex.continuous_re.comp
    (isEntireField_complexWave.differentiable_integral.continuous.comp (by fun_prop))

/-- The overlap of a hole with any orbital is entire in the hole's position. -/
theorem differentiable_inner_complexVec (v : Orbital) : Differentiable ℂ (⟪v, complexVec kF ·⟫) :=
  differentiable_inner_of_gram continuous_norm_complexVec (fun p => by
    --> ⊢ Differentiable ℂ fun x => ⟪complexVec kF p, complexVec kF x⟫
    simp only [inner_complexVec]
    --> ⊢ Differentiable ℂ fun x => ∫ (k : Space), complexWave kF (x - star p) k
    exact isEntireField_complexWave.differentiable_integral.comp (differentiable_id.sub_const _)) v

/-- A bound on the squared norm of a hole at the height `σ`. The shift avoids `0 / 0`. -/
noncomputable def holeSize (σ : ℝ) : ℝ :=
  let t := 2 * σ + 0.01
  ((t - 1) * exp t + (t + 1) * exp (-t)) / (4 * π ^ 2 * t ^ 3)

/-- The norm of a hole grows with its distance from real space. -/
theorem norm_complexVec_sq_le_mul {p : ComplexPoint} (hk : 0 ≤ kF) (h : kF * ‖p.im‖ ≤ σ) :
    ‖complexVec kF p‖ ^ 2 ≤ kF ^ 3 * holeSize σ := by
  -- Slice the Fermi ball across the imaginary part of the position.
  have key {t : ℝ} (ht : t ≠ 0) : ∫ x in -1..1, (1 ^ 2 - x ^ 2) * π * exp (t * x) =
      2 * π * ((t - 1) * exp t + (t + 1) * exp (-t)) / t ^ 3 := by
    refine (intervalIntegral.integral_eq_sub_of_hasDerivAt (fun x _ =>
        have hd := (hasDerivAt_id' x).const_mul t
        (((((hd.sub_const 1).fun_pow 2).const_sub (t ^ 2 - 1)).fun_mul hd.exp).mul_const
          (π / t ^ 3)).congr_deriv ?_)
      (Continuous.intervalIntegrable (by fun_prop) _ _)).trans ?_
    --> x : ℝ;  x✝ : x ∈ Set.uIcc (-1) 1;  hd : HasDerivAt (fun y => t * y) (t * 1) x
    --> ⊢ (-(↑2 * (t * x - 1) ^ (2 - 1) * (t * 1)) * rexp (t * x) + (t ^ 2 - 1 - (t * x - 1) ^ 2) * (rexp (t * x) * (t * 1))) * (π / t ^ 3) = (1 ^ 2 - x ^ 2) * π * rexp (t * x)
    · push_cast; /-> ⊢ (-(2 * (t * x - 1) ^ 1 * (t * 1)) * rexp (t * x) + …) * (π / t ^ 3) = (1 ^ 2 - x ^ 2) * π * rexp (t * x) -/ field
    --> ⊢ (t ^ 2 - 1 - (t * 1 - 1) ^ 2) * rexp (t * 1) * (π / t ^ 3) - (t ^ 2 - 1 - (t * -1 - 1) ^ 2) * rexp (t * -1) * (π / t ^ 3) = …
    · rw [mul_one, mul_neg_one]; /-> ⊢ (t ^ 2 - 1 - (t - 1) ^ 2) * rexp t * (π / t ^ 3) - (t ^ 2 - 1 - (-t - 1) ^ 2) * rexp (-t) * (π / t ^ 3) = … -/ ring
  have h₀ := mul_nonneg hk (norm_nonneg p.im)
  --> h₀ : 0 ≤ kF * ‖p.im‖
  rw [norm_complexVec_sq p hk]
  --> ⊢ kF ^ 3 * (((2 * π) ^ 3)⁻¹ * ∫ (x : ℝ) in -1..1, (1 ^ 2 - x ^ 2) * π * rexp (-2 * (kF * ‖p.im‖ * x))) ≤ kF ^ 3 * holeSize σ
  refine mul_le_mul_of_nonneg_left ?_ (pow_nonneg hk 3)
  --> ⊢ ((2 * π) ^ 3)⁻¹ * ∫ (x : ℝ) in -1..1, (1 ^ 2 - x ^ 2) * π * rexp (-2 * (kF * ‖p.im‖ * x)) ≤ holeSize σ
  generalize kF * ‖p.im‖ = y at h h₀
  --> y : ℝ;  h : y ≤ σ;  h₀ : 0 ≤ y
  --> ⊢ ((2 * π) ^ 3)⁻¹ * ∫ (x : ℝ) in -1..1, (1 ^ 2 - x ^ 2) * π * rexp (-2 * (y * x)) ≤ holeSize σ
  obtain ⟨t, e⟩ : ∃ t, 2 * σ + 0.01 = t := ⟨_, rfl⟩
  have ht : 0 < t := by linarith
  -- By convexity, the extreme imaginary parts are the worst.
  obtain ⟨a, b, ha, hb, h₁, hab⟩ :=
    (Convex.mem_Icc (neg_le_self ht.le) (z := -2 * y)).1 ⟨by linarith, by linarith⟩
  --> a b : ℝ;  ha : 0 ≤ a;  hb : 0 ≤ b;  h₁ : a + b = 1;  hab : a * -t + b * t = -2 * y
  have hi (t : ℝ) : IntervalIntegrable (fun x => (1 ^ 2 - x ^ 2) * π * exp (t * x)) volume (-1) 1 :=
    Continuous.intervalIntegrable (by fun_prop) _ _
  simp only [holeSize, e, ← mul_assoc, ← hab]
  --> ⊢ ((2 * π) ^ 3)⁻¹ * ∫ (x : ℝ) in -1..1, (1 ^ 2 - x ^ 2) * π * rexp ((a * -t + b * t) * x) ≤ ((t - 1) * rexp t + (t + 1) * rexp (-t)) / (4 * π ^ 2 * t ^ 3)
  refine (mul_le_mul_of_nonneg_left (intervalIntegral.integral_mono_on (by norm_num) (hi _)
    (((hi (-t)).const_mul a).add ((hi t).const_mul b)) fun x hx => ?_) (by positivity)).trans_eq ?_
  --> x : ℝ;  hx : x ∈ Set.Icc (-1) 1
  --> ⊢ … ≤ a * ((1 ^ 2 - x ^ 2) * π * rexp (-t * x)) + b * ((1 ^ 2 - x ^ 2) * π * rexp (t * x))
  · have := convexOn_exp.2 (Set.mem_univ (-t * x)) (Set.mem_univ (t * x)) ha hb h₁
    --> this : rexp (a • (-t * x) + b • (t * x)) ≤ a • rexp (-t * x) + b • rexp (t * x)
    simp only [smul_eq_mul, ← mul_assoc, ← add_mul] at this
    --> this : rexp ((a * -t + b * t) * x) ≤ a * rexp (-t * x) + b * rexp (t * x)
    linarith [mul_le_mul_of_nonneg_left this
      (mul_nonneg (sub_nonneg.2 (sq_le_sq' hx.1 hx.2)) pi_pos.le)]
  --> ⊢ ((2 * π) ^ 3)⁻¹ * ∫ (u : ℝ) in -1..1, a * ((1 ^ 2 - u ^ 2) * π * rexp (-t * u)) + b * ((1 ^ 2 - u ^ 2) * π * rexp (t * u)) = …
  · rw [intervalIntegral.integral_add ((hi _).const_mul a) ((hi _).const_mul b),
      intervalIntegral.integral_const_mul, intervalIntegral.integral_const_mul, key ht.ne',
      key (neg_ne_zero.2 ht.ne'), neg_neg, eq_sub_of_add_eq h₁]
    --> ⊢ ((2 * π) ^ 3)⁻¹ * ((1 - b) * (2 * π * ((-t - 1) * rexp (-t) + (-t + 1) * rexp t) / (-t) ^ 3) + b * (2 * π * … / t ^ 3)) = ((t - 1) * rexp t + (t + 1) * rexp (-t)) / (4 * π ^ 2 * t ^ 3)
    field

theorem ν_le_holeSize (h : 0 ≤ σ) : ν ≤ holeSize σ := by
  simpa only [complexVec_ofSpace, norm_fermiVec_sq, one_pow, one_mul] using
    norm_complexVec_sq_le_mul (p := ofSpace 0) zero_le_one
      ((one_mul _).trans_le (norm_zero.trans_le h))

/-- The bound for the larger sea serves for both. -/
theorem norm_complexVec_sq_le [hk : IsFermi kF] {p : ComplexPoint} (h : ‖p.im‖ ≤ σ) :
    ‖complexVec kF p‖ ^ 2 ≤ holeSize σ :=
  (norm_complexVec_sq_le_mul hk.nonneg
    ((mul_le_of_le_one_left (norm_nonneg _) hk.le_one).trans h)).trans
    (mul_le_of_le_one_left (ν_pos.le.trans (ν_le_holeSize ((norm_nonneg _).trans h)))
      (pow_le_one₀ hk.nonneg hk.le_one))

end Holes

/-! ### Determinants with sources -/

/-- The operator `P g P`. -/
noncomputable abbrev compress (kF : ℝ) (g : Space → ℂ) : Orbital →L[ℂ] Orbital :=
  mixture volume (fermiVec kF) g

/-- The source that takes an electron from one end of a dipole to the other. -/
noncomputable def sourceOp (kF : ℝ) (A : ComplexEnds) : Orbital →L[ℂ] Orbital :=
  ketBra (complexVec kF A.2) (complexVec kF (star A.1))

/-- The determinant of `T[u] + K`. -/
noncomputable def sourceDet (kF : ℝ) (u : Space → ℂ) (K : Orbital →L[ℂ] Orbital) : ℂ :=
  fredholmDet (1 + compress kF (u · - 1) + K)

variable {g u : Space → ℂ} {G G' : Space → ℝ} {A : ComplexEnds} {σ Λ : ℝ}
  {K : Orbital →L[ℂ] Orbital}

theorem _root_.Jellium.Math.EndsInStrip.holeSize_pos (h : EndsInStrip σ A) : 0 < holeSize σ :=
  ν_pos.trans_le (ν_le_holeSize ((norm_nonneg _).trans h.1))

variable [IsFermi kF]

theorem _root_.Jellium.Math.EndsInStrip.norm_le (h : EndsInStrip σ A) :
    ‖complexVec kF (star A.1)‖ ≤ √(holeSize σ) ∧ ‖complexVec kF A.2‖ ≤ √(holeSize σ) :=
  ⟨le_sqrt_of_sq_le (norm_complexVec_sq_le ((norm_neg A.1.im).trans_le h.1)),
    le_sqrt_of_sq_le (norm_complexVec_sq_le h.2)⟩

theorem _root_.Jellium.Math.EndsInStrip.norm_mul_le (h : EndsInStrip σ A) :
    ‖complexVec kF (star A.1)‖ * ‖complexVec kF A.2‖ ≤ holeSize σ :=
  (mul_le_mul h.norm_le.1 h.norm_le.2 (norm_nonneg _) (sqrt_nonneg _)).trans_eq
    (mul_self_sqrt h.holeSize_pos.le)

theorem _root_.Jellium.Math.EndsInStrip.traceLe (h : EndsInStrip σ A) :
    TraceLe (sourceOp kF A) (holeSize σ) :=
  (traceLe_ketBra _ _).mono h.norm_mul_le

theorem norm_inner_fermiVec_mul_le (v w : Orbital) (t : Space) :
    ‖⟪fermiVec kF t, w⟫ * ⟪v, fermiVec kF t⟫‖ ≤ √ν * ‖w‖ * (‖v‖ * √ν) := by
  grw [norm_mul, norm_inner_le_norm, norm_inner_le_norm, norm_fermiVec_le, norm_fermiVec_le]

theorem integrable_mul_inner_fermiVec (hg : Integrable g) (v w : Orbital) :
    Integrable fun t => g t * (⟪fermiVec kF t, w⟫ * ⟪v, fermiVec kF t⟫) :=
  hg.mul_bdd (Continuous.aestronglyMeasurable (by fun_prop))
    (.of_forall (norm_inner_fermiVec_mul_le v w))

/-- The trace norm of an integral of operators of rank one. -/
theorem traceLe_compress_mul (hg : Integrable g) (Y : Orbital →L[ℂ] Orbital) :
    TraceLe (compress kF g * Y) ((∫ t, ‖g t‖ * ‖star Y (fermiVec kF t)‖) * √ν) := by
  refine ⟨((isFrame_fermiVec kF).isTraceClass_mixture hg).mul_right Y, fun n v w hv hw => ?_⟩
  --> n : ℕ;  v w : Fin n → Orbital;  hv : Orthonormal ℂ v;  hw : Orthonormal ℂ w
  --> ⊢ ∑ i, ‖⟪v i, (compress kF g * Y) (w i)⟫‖ ≤ (∫ (t : Space), ‖g t‖ * ‖(star Y) (fermiVec kF t)‖) * √ν
  refine (Finset.sum_le_sum fun i _ =>
    (congrArg norm ((isFrame_fermiVec kF).inner_mixture hg (v i) (Y (w i)))).trans_le
      (norm_integral_le_integral_norm _)).trans ?_
  --> ⊢ ∑ i, ∫ (a : Space), ‖g a * (⟪fermiVec kF a, Y (w i)⟫ * ⟪v i, fermiVec kF a⟫)‖ ∂volume ≤ …
  rw [← integral_finsetSum _ fun _ _ => (integrable_mul_inner_fermiVec hg _ _).norm,
    ← integral_mul_const]
  --> ⊢ ∫ (a : Space), ∑ i, … ≤ ∫ (a : Space), ‖g a‖ * ‖(star Y) (fermiVec kF a)‖ * √ν
  refine integral_mono_of_nonneg (.of_forall fun _ => Finset.sum_nonneg fun _ _ => norm_nonneg _)
    ((hg.norm.mul_bdd (Continuous.aestronglyMeasurable (by fun_prop)) (.of_forall fun t =>
      (norm_norm _).trans_le ((star Y).le_opNorm_of_le (norm_fermiVec_le t)))).mul_const _)
    (.of_forall fun t => ?_)
  --> t : Space  ⊢ (fun a => …) t ≤ (fun a => …) t
  simp only [norm_mul (g t), ← Finset.mul_sum, mul_assoc]
  --> ⊢ ‖g t‖ * ∑ i, ‖⟪fermiVec kF t, Y (w i)⟫ * ⟪v i, fermiVec kF t⟫‖ ≤ ‖g t‖ * (‖(star Y) (fermiVec kF t)‖ * √ν)
  refine mul_le_mul_of_nonneg_left ?_ (norm_nonneg _)
  --> ⊢ ∑ i, ‖⟪fermiVec kF t, Y (w i)⟫ * ⟪v i, fermiVec kF t⟫‖ ≤ ‖(star Y) (fermiVec kF t)‖ * √ν
  refine (mul_le_mul_of_nonneg_left (norm_fermiVec_le (kF := kF) t) (norm_nonneg _)).trans' ?_
  --> ⊢ ∑ i, ‖⟪fermiVec kF t, Y (w i)⟫ * ⟪v i, fermiVec kF t⟫‖ ≤ ‖(star Y) (fermiVec kF t)‖ * ‖fermiVec kF t‖
  simpa only [← inner_star_apply, star_star] using
    sum_norm_inner_mul_le hv hw (fermiVec kF t) (star Y (fermiVec kF t))

/-- The trace norm of `P g P` is at most the density times `∫ |g|`. -/
theorem traceLe_compress (hg : Integrable g) : TraceLe (compress kF g) ((∫ t, ‖g t‖) * ν) := by
  have h := traceLe_compress_mul (kF := kF) hg 1
  --> h : TraceLe (compress kF g * 1) ((∫ (t : Space), ‖g t‖ * ‖(star 1) (fermiVec kF t)‖) * √ν)
  have e (t) : ‖fermiVec kF t‖ = √(fermiKernel kF 0) := by
    rw [← norm_fermiVec_sq kF t, sqrt_sq (norm_nonneg _)]
  simp only [mul_one, star_one, one_apply_eq_self, e, integral_mul_const] at h
  --> h : TraceLe (compress kF g) ((∫ (a : Space), ‖g a‖) * √(fermiKernel kF 0) * √ν)
  exact h.mono (by grw [fermiKernel_zero_le (kF := kF), mul_assoc, mul_self_sqrt ν_pos.le])

/-- The quadratic form of `1 + P g P`, as an integral. -/
theorem inner_add_inner_compress (hg : Integrable g) (v w : Orbital) :
    let F (t : Space) := (1 + g t) * (⟪fermiVec kF t, w⟫ * ⟪v, fermiVec kF t⟫)
    Integrable F ∧
    ⟪v, w⟫ + ⟪v, compress kF g w⟫ = ⟪v - fermiProj kF v, w - fermiProj kF w⟫ + ∫ t, F t := by
  have e : (fun t => (fermiProj kF w).toFun t * conj ((fermiProj kF v).toFun t)) =ᵐ[volume]
      fun t => ⟪fermiVec kF t, w⟫ * ⟪v, fermiVec kF t⟫ := by
    filter_upwards [toFun_fermiProj kF v, toFun_fermiProj kF w] with t h₁ h₂
    --> t : Space;  h₁ : ((fermiProj kF) v).toFun t = ⟪fermiVec kF t, v⟫
    --> h₂ : ((fermiProj kF) w).toFun t = ⟪fermiVec kF t, w⟫
    --> ⊢ ((fermiProj kF) w).toFun t * (starRingEnd ℂ) (((fermiProj kF) v).toFun t) = ⟪fermiVec kF t, w⟫ * ⟪v, fermiVec kF t⟫
    rw [h₁, h₂, inner_conj_symm]
  have h₁ := ((Orbital.memLp _).integrable_mul (Orbital.memLp _).star).congr e
  --> h₁ : Integrable (fun t => ⟪fermiVec kF t, w⟫ * ⟪v, fermiVec kF t⟫) volume
  have h₂ := integrable_mul_inner_fermiVec (kF := kF) hg v w
  --> h₂ : Integrable (fun t => g t * (⟪fermiVec kF t, w⟫ * ⟪v, fermiVec kF t⟫)) volume
  simp only [one_add_mul]
  --> ⊢ Integrable (fun t => ⟪fermiVec kF t, w⟫ * ⟪v, fermiVec kF t⟫ + g t * …) volume ∧ ⟪v, w⟫ + ⟪v, (compress kF g) w⟫ = … + ∫ (t : Space), ⟪fermiVec kF t, w⟫ * ⟪v, fermiVec kF t⟫ + g t * (⟪fermiVec kF t, w⟫ * ⟪v, fermiVec kF t⟫)
  refine ⟨h₁.add h₂, ?_⟩
  --> ⊢ ⟪v, w⟫ + ⟪v, (compress kF g) w⟫ = ⟪v - (fermiProj kF) v, w - (fermiProj kF) w⟫ + ∫ (t : Space), ⟪fermiVec kF t, w⟫ * ⟪v, fermiVec kF t⟫ + g t * (⟪fermiVec kF t, w⟫ * ⟪v, fermiVec kF t⟫)
  rw [integral_add h₁ h₂, ← integral_congr_ae e, ← Orbital.inner_eq,
    (isFrame_fermiVec kF).inner_mixture hg]
  --> ⊢ ⟪v, w⟫ + ∫ (x : Space), g x * (⟪fermiVec kF x, w⟫ * ⟪v, fermiVec kF x⟫) ∂volume = … + (⟪(fermiProj kF) v, (fermiProj kF) w⟫ + ∫ (a : Space), g a * (⟪fermiVec kF a, w⟫ * ⟪v, fermiVec kF a⟫))
  simp only [inner_sub_left, inner_sub_right, ← inner_star_apply, star_fermiProj,
    show fermiProj kF (fermiProj kF w) = fermiProj kF w from congrArg (· w) (fermiProj_mul_self kF)]
  --> ⊢ … = ⟪v, w⟫ - ⟪v, (fermiProj kF) w⟫ - (⟪v, (fermiProj kF) w⟫ - ⟪v, (fermiProj kF) w⟫) + (⟪v, (fermiProj kF) w⟫ + ∫ (x : Space), g x * (⟪fermiVec kF x, w⟫ * ⟪v, fermiVec kF x⟫))
  ring

omit [IsFermi kF] in
/-- The trace of `P G P` is the density times the integral of `G`. -/
theorem re_trace_compress (hG : Integrable G) :
    (trace (compress kF (G ·))).re = (∫ t, G t) * fermiKernel kF 0 := by
  rw [trace_mixture_fermiVec kF (g := (G ·)) hG.ofReal, integral_complex_ofReal,
    Complex.re_mul_ofReal]
  --> ⊢ (↑(∫ (x : Space), G x)).re * fermiKernel kF 0 = (∫ (t : Space), G t) * fermiKernel kF 0
  rfl

theorem inner_mul_inner_swap (v w : Orbital) : ⟪v, w⟫ * ⟪w, v⟫ = (‖⟪v, w⟫‖ ^ 2 : ℝ) := by
  rw [← inner_conj_symm w, Complex.mul_conj', Complex.ofReal_pow]

/-- The expectation of `P G P` in an orbital. -/
theorem re_inner_compress (hG : Integrable G) (v : Orbital) :
    Integrable (fun t => G t * ‖⟪fermiVec kF t, v⟫‖ ^ 2) ∧
    ⟪v, compress kF (G ·) v⟫.re = ∫ t, G t * ‖⟪fermiVec kF t, v⟫‖ ^ 2 := by
  have hc : Integrable fun t => (G t : ℂ) := hG.ofReal
  have := And.intro (integrable_mul_inner_fermiVec (kF := kF) hc v v)
    ((isFrame_fermiVec kF).inner_mixture hc v v)
  --> this : Integrable (fun t => ↑(G t) * (⟪fermiVec kF t, v⟫ * ⟪v, fermiVec kF t⟫)) volume ∧ ⟪v, (mixture volume (fermiVec kF) fun t => ↑(G t)) v⟫ = ∫ (x : Space), ↑(G x) * (⟪fermiVec kF x, v⟫ * ⟪v, fermiVec kF x⟫) ∂volume
  simp only [inner_mul_inner_swap, ← Complex.ofReal_mul, integral_complex_ofReal] at this
  --> this : Integrable (fun t => ↑(G t * ‖⟪fermiVec kF t, v⟫‖ ^ 2)) volume ∧ … = ↑(∫ (x : Space), G x * ‖⟪fermiVec kF x, v⟫‖ ^ 2 ∂volume)
  exact ⟨this.1.re, congrArg Complex.re this.2⟩

/-- The two sides of `T[u]` may share `|u|` in any way. -/
theorem dominate_compress (hu : Integrable (u · - 1)) (hG : Integrable G) (hG' : Integrable G')
    (h : ∀ t, ∃ α β : ℝ, ‖u t‖ = α * β ∧ α ^ 2 ≤ 1 + G t ∧ β ^ 2 ≤ 1 + G' t) :
    Dominate (compress kF (G ·)) (compress kF (G' ·)) (1 + compress kF (u · - 1)) := fun v w => by
  -- Each form is a part outside the sea, plus an integral over space.
  --> ⊢ 2 * ‖⟪v, (1 + compress kF fun x => u x - 1) w⟫‖ ≤ ‖v‖ ^ 2 + ⟪v, (compress kF fun x => ↑(G x)) v⟫.re + (‖w‖ ^ 2 + ⟪w, (compress kF fun x => ↑(G' x)) w⟫.re)
  have key {G : Space → ℝ} (hG : Integrable G) (v : Orbital) :
      Integrable (fun t => (1 + G t) * ‖⟪fermiVec kF t, v⟫‖ ^ 2) ∧
      ‖v‖ ^ 2 + ⟪v, compress kF (G ·) v⟫.re =
        ‖v - fermiProj kF v‖ ^ 2 + ∫ t, (1 + G t) * ‖⟪fermiVec kF t, v⟫‖ ^ 2 := by
    have := inner_add_inner_compress (kF := kF) (g := (G ·)) hG.ofReal v v
    --> this : have F := fun t => (1 + ↑(G t)) * (⟪fermiVec kF t, v⟫ * ⟪v, fermiVec kF t⟫); Integrable F volume ∧ ⟪v, v⟫ + ⟪v, (compress kF fun x => ↑(G x)) v⟫ = ⟪v - (fermiProj kF) v, v - (fermiProj kF) v⟫ + ∫ (t : Space), F t
    simp only [inner_mul_inner_swap, ← Complex.ofReal_one, ← Complex.ofReal_add,
      ← Complex.ofReal_mul, integral_complex_ofReal] at this
    --> this : Integrable (fun t => ↑((1 + G t) * ‖⟪fermiVec kF t, v⟫‖ ^ 2)) volume ∧ … = … + ↑(∫ (x : Space), (1 + G x) * ‖⟪fermiVec kF x, v⟫‖ ^ 2)
    rw [← inner_self_eq_norm_sq (𝕜 := ℂ), ← inner_self_eq_norm_sq (𝕜 := ℂ)]
    --> ⊢ … ∧ RCLike.re ⟪v, v⟫ + … = RCLike.re ⟪v - (fermiProj kF) v, v - (fermiProj kF) v⟫ + …
    exact ⟨this.1.re, congrArg Complex.re this.2⟩
  obtain ⟨hv, ev⟩ := key hG v
  --> hv : Integrable (fun t => (1 + G t) * ‖⟪fermiVec kF t, v⟫‖ ^ 2) volume
  --> ev : ‖v‖ ^ 2 + ⟪v, (compress kF fun x => ↑(G x)) v⟫.re = ‖v - (fermiProj kF) v‖ ^ 2 + ∫ (t : Space), (1 + G t) * ‖⟪fermiVec kF t, v⟫‖ ^ 2
  obtain ⟨hw, ew⟩ := key hG' w
  --> hw : Integrable (fun t => (1 + G' t) * ‖⟪fermiVec kF t, w⟫‖ ^ 2) volume
  --> ew : ‖w‖ ^ 2 + ⟪w, (compress kF fun x => ↑(G' x)) w⟫.re = ‖w - (fermiProj kF) w‖ ^ 2 + ∫ (t : Space), (1 + G' t) * ‖⟪fermiVec kF t, w⟫‖ ^ 2
  rw [ev, ew, add_apply, inner_add_right, one_apply_eq_self, (inner_add_inner_compress hu v w).2,
    add_add_add_comm, ← integral_add hv hw]
  --> ⊢ 2 * ‖⟪v - (fermiProj kF) v, w - (fermiProj kF) w⟫ + ∫ (t : Space), (fun t => (1 + (u t - 1)) * (⟪fermiVec kF t, w⟫ * ⟪v, fermiVec kF t⟫)) t‖ ≤ ‖v - (fermiProj kF) v‖ ^ 2 + ‖w - (fermiProj kF) w‖ ^ 2 + ∫ (a : Space), (1 + G a) * ‖⟪fermiVec kF a, v⟫‖ ^ 2 + (1 + G' a) * ‖⟪fermiVec kF a, w⟫‖ ^ 2
  grw [norm_add_le, mul_add, two_mul_norm_inner_le]
  --> ⊢ … + 2 * ‖∫ (t : Space), (fun t => (1 + (u t - 1)) * (⟪fermiVec kF t, w⟫ * ⟪v, fermiVec kF t⟫)) t‖ ≤ ‖v - (fermiProj kF) v‖ ^ 2 + ‖w - (fermiProj kF) w‖ ^ 2 + …
  rw [add_le_add_iff_left, ← le_div_iff₀' two_pos, ← integral_div]
  --> ⊢ … ≤ ∫ (a : Space), (… + …) / 2
  refine norm_integral_le_of_norm_le ((hv.add hw).div_const 2) (.of_forall fun t => ?_)
  -- At each point, use `2 a b ≤ a² + b²`.
  --> t : Space  ⊢ ‖…‖ ≤ ((1 + G t) * ‖⟪fermiVec kF t, v⟫‖ ^ 2 + (1 + G' t) * ‖⟪fermiVec kF t, w⟫‖ ^ 2) / 2
  obtain ⟨α, β, e, hα, hβ⟩ := h t
  --> α β : ℝ;  e : ‖u t‖ = α * β;  hα : α ^ 2 ≤ 1 + G t;  hβ : β ^ 2 ≤ 1 + G' t
  simp only [add_sub_cancel, norm_mul, norm_inner_symm v, e]
  --> ⊢ α * β * (‖⟪fermiVec kF t, w⟫‖ * ‖⟪fermiVec kF t, v⟫‖) ≤ …
  generalize ‖⟪fermiVec kF t, v⟫‖ = x, ‖⟪fermiVec kF t, w⟫‖ = y
  --> x y : ℝ  ⊢ α * β * (y * x) ≤ ((1 + G t) * x ^ 2 + (1 + G' t) * y ^ 2) / 2
  linear_combination (two_mul_le_add_sq (α * x) (β * y) + x ^ 2 * hα + y ^ 2 * hβ) / 2

/-- **The determinant of any kick** is bounded by the integral of `|u| - 1`. -/
theorem detLe_compress (hu : Integrable (u · - 1)) (hG : Integrable G) (h : ∀ t, ‖u t‖ ≤ 1 + G t) :
    DetLe (1 + compress kF (u · - 1)) ((∫ t, G t) * fermiKernel kF 0) := by
  have hc := (traceLe_compress (kF := kF) (g := (G ·)) hG.ofReal).1
  --> hc : IsTraceClass (compress kF fun x => ↑(G x))
  simpa only [re_trace_compress hG, add_self_div_two] using
    (dominate_compress hu hG hG fun t => ⟨√‖u t‖, √‖u t‖, by simp [h]⟩).detLe
      (HasDet.one.add (traceLe_compress hu).1) hc hc

/-- The determinant is affine in each source. -/
theorem sourceDet_add_smul_sourceOp (hu : Integrable (u · - 1)) (hK : IsTraceClass K) (c : ℂ)
    (A : ComplexEnds) :
    sourceDet kF u (K + c • sourceOp kF A) =
      sourceDet kF u K + c * (sourceDet kF u (K + sourceOp kF A) - sourceDet kF u K) := by
  simpa only [minorDet, sourceDet, sourceOp, add_assoc] using
    ((HasDet.one.add (traceLe_compress hu).1).add hK).minorDet_add_smul_ketBra ![] ![] c _ _

omit [IsFermi kF] in
theorem sourceOp_ofDipole (A : Space × Space) :
    sourceOp kF (ofDipole A) = ketBra (fermiVec kF A.2) (fermiVec kF A.1) := by
  simp only [sourceOp, ofDipole, star_ofSpace, complexVec_ofSpace]

omit [IsFermi kF] in
theorem sourceDet_zero (u : Space → ℂ) : sourceDet kF u 0 = seaDet kF u := by
  simp only [sourceDet, seaDet, seaMoment, frameMoment, minorDet, add_zero]

/-- The moment with one electron removed, for complex ends. -/
noncomputable def complexMoment (kF : ℝ) (u : Space → ℂ) (A : ComplexEnds) : ℂ :=
  sourceDet kF u (sourceOp kF A) - seaDet kF u

omit [IsFermi kF] in
/-- For real ends, this is the moment that we set out to continue. -/
theorem complexMoment_ofDipole (u : Space → ℂ) (A : Space × Space) :
    complexMoment kF u (ofDipole A) = seaMoment kF u ![A.1] ![A.2] := by
  simp only [complexMoment, sourceDet, sourceOp_ofDipole, seaDet, seaMoment, frameMoment, minorDet,
    Matrix.cons_val_zero]

theorem sourceDet_smul_sourceOp (hu : Integrable (u · - 1)) (c : ℂ) (A : ComplexEnds) :
    sourceDet kF u (c • sourceOp kF A) = seaDet kF u + c * complexMoment kF u A := by
  simpa only [zero_add, sourceDet_zero, complexMoment] using
    sourceDet_add_smul_sourceOp (kF := kF) hu .zero c A

/-- A bound on the determinant with sources is one on the one-body density matrix too. -/
theorem norm_complexMoment_le_of_traceLe (hu : Integrable (u · - 1))
    (h : DetLe (1 + compress kF (u · - 1)) Λ) {n : ℝ}
    (h₀ : 0 < n) (hA : TraceLe (sourceOp kF A) n) :
    ‖seaDet kF u‖ ≤ exp Λ ∧ ‖complexMoment kF u A‖ ≤ n * exp (Λ + 1) := by
  have key (c : ℝ) : ‖seaDet kF u + c * complexMoment kF u A‖ ≤ exp (Λ + |c| * n) := by
    rw [← sourceDet_smul_sourceOp hu, ← norm_eq_abs, ← Complex.norm_real]
    --> ⊢ ‖sourceDet kF u (↑c • sourceOp kF A)‖ ≤ rexp (Λ + ‖↑c‖ * n)
    exact h.2 _ _ (hA.smul c)
  -- Take the difference of two opposite sources, each of trace norm at most 1.
  have := norm_sub_le_of_le (key n⁻¹) (key (-n⁻¹))
  --> this : ‖seaDet kF u + ↑n⁻¹ * complexMoment kF u A - (seaDet kF u + ↑(-n⁻¹) * complexMoment kF u A)‖ ≤ rexp (Λ + |n⁻¹| * n) + rexp (Λ + |(-n⁻¹)| * n)
  rw [abs_neg, abs_of_pos (inv_pos.2 h₀), inv_mul_cancel₀ h₀.ne', add_sub_add_left_eq_sub,
    ← sub_mul, ← Complex.ofReal_sub, sub_neg_eq_add, norm_mul,
    Complex.norm_of_nonneg (by positivity)] at this
  --> this : (n⁻¹ + n⁻¹) * ‖complexMoment kF u A‖ ≤ rexp (Λ + 1) + rexp (Λ + 1)
  exact ⟨by simpa using key 0, (inv_mul_le_iff₀ h₀).1 (by linarith)⟩

/-- The growth of the overlap and of the one-body density matrix. -/
theorem norm_complexMoment_le (hu : Integrable (u · - 1)) (h : DetLe (1 + compress kF (u · - 1)) Λ)
    (hA : EndsInStrip σ A) :
    ‖seaDet kF u‖ ≤ exp Λ ∧ ‖complexMoment kF u A‖ ≤ holeSize σ * exp (Λ + 1) :=
  norm_complexMoment_le_of_traceLe hu h hA.holeSize_pos hA.traceLe

/-! ### Analyticity -/

variable {E : Type*} [NormedAddCommGroup E] [NormedSpace ℂ E]

omit [IsFermi kF] in
/-- The source depends analytically on the ends. -/
theorem isEntireOp_sourceOp {A : E → ComplexEnds} (hA : Differentiable ℂ A) :
    IsEntireOp fun x => sourceOp kF (A x) := by
  refine ⟨fun v w => ?_, _,
    (continuous_norm_complexVec.comp hA.continuous.fst.star).mul
      (continuous_norm_complexVec.comp hA.continuous.snd),
    fun _ => traceLe_ketBra _ _⟩
  --> v w : Orbital  ⊢ Differentiable ℂ fun x => ⟪v, ((fun x => sourceOp kF (A x)) x) w⟫
  have : Differentiable ℂ fun p : ComplexPoint => conj ⟪w, complexVec kF (star p)⟫ := fun p =>
    (differentiable_inner_complexVec w _).comp_semilinear₂ (starL ℂ).toContinuousLinearMap
      (starL ℂ).toContinuousLinearMap
  simp only [sourceOp, ketBra_apply, inner_smul_right, inner_conj_symm] at this ⊢
  --> this : Differentiable ℂ fun p => ⟪complexVec kF (star p), w⟫
  --> ⊢ Differentiable ℂ fun x => ⟪complexVec kF (star (A x).1), w⟫ * ⟪v, complexVec kF (A x).2⟫
  exact (this.comp hA.fst).mul ((differentiable_inner_complexVec v).comp hA.snd)

variable [FiniteDimensional ℂ E] {u : E → Space → ℂ} (hu : IsEntireField fun x t => u x t - 1)
include hu

/-- The determinant of an entire family is entire. -/
theorem differentiable_sourceDet {K : E → Orbital →L[ℂ] Orbital} (hK : IsEntireOp K) :
    Differentiable ℂ fun x => sourceDet kF (u x) (K x) := by
  obtain ⟨C, hC, h⟩ := hu.exists_integral_le
  --> C : E → ℝ;  hC : Continuous C;  h : ∀ (x : E), ∫ (t : Space), ‖u x t - 1‖ ≤ C x
  simp only [sourceDet, add_assoc]
  --> ⊢ Differentiable ℂ fun x => fredholmDet (1 + ((compress kF fun x_1 => u x x_1 - 1) + K x))
  refine (IsEntireOp.add
    ⟨fun v w => ?_, _, hC.mul_const ν, fun x => (traceLe_compress (hu.integrable x)).mono
      (mul_le_mul_of_nonneg_right (h x) ν_pos.le)⟩ hK).differentiable_det
  --> v w : Orbital  ⊢ Differentiable ℂ fun x => ⟪v, (compress kF fun t => u x t - 1) w⟫
  simp only [(isFrame_fermiVec kF).inner_mixture (hu.integrable _)]
  --> ⊢ Differentiable ℂ fun x => ∫ (x_1 : Space), (u x x_1 - 1) * (⟪fermiVec kF x_1, w⟫ * ⟪v, fermiVec kF x_1⟫) ∂volume
  exact IsEntireField.differentiable_integral <|
    hu.of_le (fun x => (hu.measurable x).fun_mul (Continuous.measurable (by fun_prop)))
      (fun t => (hu.differentiable t).mul_const _)
      continuous_const fun _ t => norm_mul_le_of_le le_rfl (norm_inner_fermiVec_mul_le v w t)

theorem differentiable_seaDet : Differentiable ℂ fun x => seaDet kF (u x) := by
  simpa only [sourceDet_zero] using differentiable_sourceDet (kF := kF) hu (.const traceLe_zero)

theorem differentiable_complexMoment {A : E → ComplexEnds} (hA : Differentiable ℂ A) :
    Differentiable ℂ fun x => complexMoment kF (u x) (A x) :=
  (differentiable_sourceDet hu (isEntireOp_sourceOp hA)).sub (differentiable_seaDet hu)

end Jellium.Growth

end Jellium.Upper.Growth.Sources

section Jellium.Upper.Growth.Link

/-!
# Two complex kicks in one sea

Hölder's inequality shares the growth of the determinant between the two kicks. The operator for
both differs from the product of those for each by a *link*, whose trace norm is square integrable
when one kick is translated. So the same holds for the connected determinant, with a constant that
is only polynomial in the size of the kicks, and without inverting anything.

The *connected* determinant is that of both kicks together, less the product of their separate ones.

## Main statements

* `HolderCostLe.joint` bounds the determinant of both kicks.
* `outerNormLe_sourceDet_sub` bounds the connected one in `L²`.
-/

open MeasureTheory Real Jellium.Kick Jellium.Math
open scoped Shortcuts ComplexConjugate ComplexInnerProductSpace

namespace Jellium.Growth

variable {kF : ℝ} {g u v : Space → ℂ} {K K' : Orbital →L[ℂ] Orbital} {A B : ComplexEnds}
  {p : ComplexPoint} {c c' : ℂ} {w w' Λ Λ' σ σ' m n s : ℝ}

/-- With the weight `w` in Hölder's inequality, the kick `u` and the source `K` add at most `Λ` to
the logarithm of a determinant. -/
structure HolderCostLe (kF : ℝ) (u : Space → ℂ) (K : Orbital →L[ℂ] Orbital) (w Λ : ℝ) : Prop where
  nonneg : 0 ≤ w
  integrable : Integrable (u · - 1)
  bounded : MemLp (u · - 1) ⊤
  le : ∃ G k, TraceLe K k ∧ Integrable G ∧ w * (∫ t, G t) * fermiKernel kF 0 + k ≤ Λ ∧
    ∀ t, ∃ h, ‖u t‖ = exp (w * h) ∧ exp h ≤ 1 + G t

namespace HolderCostLe

variable (H : HolderCostLe kF u K w Λ) (H' : HolderCostLe kF v K' w' Λ') (hw : w + w' = 1)
include H H'

theorem overlap : Integrable fun t => (u t - 1) * (v t - 1) :=
  H.integrable.mul_of_top_left H'.bounded

theorem integrable_mul : Integrable fun t => u t * v t - 1 := …  -- left out, as it's much like another proof

variable [IsFermi kF]
include hw

/-- Hölder's inequality: the costs of two kicks on one sea add up. -/
theorem joint : DetLe (1 + compress kF (fun t => u t * v t - 1) + (K + K')) (Λ + Λ') := …  -- left out, as it's much like another proof

/-- The same bound holds for the product of their separate determinants. -/
theorem apart : ‖sourceDet kF u K * sourceDet kF v K'‖ ≤ exp (Λ + Λ') := by
  have one {w : ℝ} (h : 0 ≤ w) : HolderCostLe kF (fun _ => 1) 0 w 0 :=
    ⟨h, by simp, memLp_top_const _,
      0, 0, traceLe_zero, integrable_zero _ _ _, by simp, fun _ => ⟨0, by simp⟩⟩
  --> one : ∀ {w : ℝ}, 0 ≤ w → HolderCostLe kF (fun x => 1) 0 w 0
  simpa only [mul_one, one_mul, add_zero, zero_add, exp_add, sourceDet] using
    norm_mul_le_of_le (H.joint (one H'.nonneg) hw).norm_le ((one H.nonneg).joint H' hw).norm_le

/-- The determinant of two kicks factorises, up to their overlap and the trace norm of the product
of their operators. -/
theorem norm_sub_le (h : TraceLe ((compress kF (u · - 1) + K) * (compress kF (v · - 1) + K')) s) :
    ‖sourceDet kF (fun t => u t * v t) (K + K') - sourceDet kF u K * sourceDet kF v K'‖ ≤
      4 * exp (Λ + Λ') * (s + (∫ t, ‖u t - 1‖ * ‖v t - 1‖) * ν) := by
  obtain ⟨-, k, hK, -⟩ := H.le
  --> k : ℝ;  hK : TraceLe K k
  obtain ⟨-, k', hK', -⟩ := H'.le
  --> k' : ℝ;  hK' : TraceLe K' k'
  have key := (H.joint H' hw).norm_sub_le
    ((traceLe_compress (H.integrable_mul H')).add (hK.add hK')) (add_assoc _ _ _)
    (h.add ((traceLe_compress (kF := kF) (H.overlap H')).smul (-1)))
  -- The product of the two operators is the joint one plus the link, and determinants multiply.
  have e : compress kF (fun t => u t * v t - 1) =
      compress kF (u · - 1) + compress kF (v · - 1) +
        compress kF fun t => (u t - 1) * (v t - 1) := by
    rw [← (isFrame_fermiVec kF).mixture_add H.integrable H'.integrable,
      ← (isFrame_fermiVec kF).mixture_add (H.integrable.fun_add H'.integrable) (H.overlap H')]
    --> ⊢ … = mixture volume (fermiVec kF) fun x => u x - 1 + (v x - 1) + (u x - 1) * (v x - 1)
    exact congrArg (compress kF) (funext fun _ => by ring)
  have ring {R : Type} [Ring R] {j a b c : R} (h : j = a + b + c) (k l : R) :
      1 + j + (k + l) + ((a + k) * (b + l) + -c) = (1 + a + k) * (1 + b + l) := by
    rw [h]; /-> ⊢ 1 + (a + b + c) + (k + l) + ((a + k) * (b + l) + -c) = (1 + a + k) * (1 + b + l) -/ noncomm_ring
  rw [neg_one_smul, ring e,
    ((HasDet.one.add (traceLe_compress H.integrable).1).add hK.1).fredholmDet_mul
      ((HasDet.one.add (traceLe_compress H'.integrable).1).add hK'.1), norm_sub_rev] at key
  --> key : ‖fredholmDet ((1 + compress kF fun x => u x - 1) + K) * fredholmDet ((1 + compress kF fun x => v x - 1) + K')‖ ≤ rexp (Λ + Λ') → ‖fredholmDet ((1 + compress kF fun t => u t * v t - 1) + (K + K')) - fredholmDet ((1 + compress kF fun x => u x - 1) + K) * fredholmDet ((1 + compress kF fun x => v x - 1) + K')‖ ≤ 4 * rexp (Λ + Λ') * (s + ‖-1‖ * ((∫ (t : Space), ‖(u t - 1) * (v t - 1)‖) * ν))
  exact (key (H.apart H' hw)).trans_eq (by simp only [norm_neg, norm_one, one_mul, norm_mul])

end HolderCostLe

/-! ### Translating one dipole -/

/-- Bessel's inequality for the holes. -/
theorem normLe_inner_fermiVec (h : Orbital) : NormLe volume (⟪fermiVec kF ·, h⟫) ‖h‖ := by
  refine ⟨(Orbital.memLp _).ae_eq (toFun_fermiProj kF h), ?_⟩
  --> ⊢ √(∫ (x : Space), ‖⟪fermiVec kF x, h⟫‖ ^ 2) ≤ ‖h‖
  rw [← integral_congr_ae ((toFun_fermiProj kF h).mono fun _ => congrArg (‖·‖ ^ 2)),
    ← Orbital.norm_sq_eq, sqrt_sq (norm_nonneg _)]
  --> ⊢ ‖(fermiProj kF) h‖ ≤ ‖h‖
  exact ((fermiProj kF).le_of_opNorm_le norm_fermiProj_le h).trans_eq (one_mul _)

/-- Projecting on the sea can only lower the norm. -/
theorem norm_compress_sq_le (hg : MemLp g ⊤) (hi : Integrable g) (h : Orbital) :
    ‖compress kF g h‖ ^ 2 ≤ ∫ t, ‖g t‖ ^ 2 * ‖⟪fermiVec kF t, h⟫‖ ^ 2 := by
  rw [compress, ← fermiProj_mulOp_fermiProj kF hg hi]
  --> ⊢ ‖(fermiProj kF * mulOp g * fermiProj kF) h‖ ^ 2 ≤ ∫ (t : Space), ‖g t‖ ^ 2 * ‖⟪fermiVec kF t, h⟫‖ ^ 2
  refine (pow_le_pow_left₀ (norm_nonneg _)
    ((fermiProj kF).le_of_opNorm_le norm_fermiProj_le (mulOp g (fermiProj kF h))) 2).trans_eq ?_
  --> ⊢ (1 * ‖(mulOp g) ((fermiProj kF) h)‖) ^ 2 = ∫ (t : Space), ‖g t‖ ^ 2 * ‖⟪fermiVec kF t, h⟫‖ ^ 2
  rw [one_mul, Orbital.norm_sq_eq]
  --> ⊢ ∫ (t : Space), ‖((mulOp g) ((fermiProj kF) h)).toFun t‖ ^ 2 = …
  refine integral_congr_ae ?_
  --> ⊢ (fun t => …) =ᵐ[volume] fun t => …
  filter_upwards [toFun_mulOp hg (fermiProj kF h), toFun_fermiProj kF h] with t h₁ h₂
  --> t : Space;  h₁ : ((mulOp g) ((fermiProj kF) h)).toFun t = g t * ((fermiProj kF) h).toFun t
  --> h₂ : ((fermiProj kF) h).toFun t = ⟪fermiVec kF t, h⟫
  --> ⊢ ‖((mulOp g) ((fermiProj kF) h)).toFun t‖ ^ 2 = ‖g t‖ ^ 2 * ‖⟪fermiVec kF t, h⟫‖ ^ 2
  rw [h₁, h₂, norm_mul, mul_pow]

/-- The overlap of two complex holes is square integrable in their real separation. -/
theorem outerNormLe_inner_complexVec (q p : ComplexPoint) :
    OuterNormLe volume
      (fun r => ‖⟪complexVec kF q, complexVec kF (ofSpace r + p)⟫‖) ‖complexVec kF (p - star q)‖ :=
  ((OuterNormLe.of_normLe (normLe_inner_fermiVec _)).comp
    (Measure.measurePreserving_sub_left _ 0)).of_le fun r => by
      --> ⊢ ‖⟪complexVec kF q, complexVec kF (ofSpace r + p)⟫‖ ≤ ‖⟪fermiVec ?m.45 (0 - r), complexVec kF (p - star q)⟫‖
      rw [← complexVec_ofSpace, inner_complexVec, inner_complexVec, star_ofSpace, ofSpace_sub,
        show ofSpace 0 = 0 from rfl, zero_sub, sub_neg_eq_add, add_sub_assoc, add_comm]

/-- As a complex hole moves through space, what it feels of `g` is square integrable. -/
theorem outerNormLe_compress (hg : MemLp g ⊤) (hi : Integrable g) (hn : NormLe volume g n)
    (hs : ‖complexVec kF p‖ ≤ s) :
    OuterNormLe volume (fun r => ‖compress kF g (complexVec kF (ofSpace r + p))‖) (n * s) := by
  have hp := (normLe_inner_fermiVec (kF := kF) _).mono hs
  --> hp : NormLe volume (fun x => ⟪fermiVec kF x, complexVec kF p⟫) s
  rw [← sqrt_sq (mul_nonneg hn.nonneg hp.nonneg), mul_pow]
  --> ⊢ OuterNormLe volume (fun r => ‖(compress kF g) (complexVec kF (ofSpace r + p))‖) √(n ^ 2 * s ^ 2)
  refine .of_sq_le (hn.integrable_sq.integrable_convolution (.mul ℝ ℝ) hp.integrable_sq.comp_neg)
    (fun r => (norm_compress_sq_le hg hi _).trans_eq ?_) ?_
  --> r : Space
  --> ⊢ ∫ (t : Space), ‖g t‖ ^ 2 * ‖⟪fermiVec kF t, complexVec kF (ofSpace r + p)⟫‖ ^ 2 = convolution (fun x => ‖g x‖ ^ 2) (fun t => ‖⟪fermiVec kF (-t), complexVec kF p⟫‖ ^ 2) (ContinuousLinearMap.mul ℝ ℝ) volume r
  · simp only [convolution_mul, neg_sub, ← complexVec_ofSpace, inner_complexVec, star_ofSpace]
    --> ⊢ ∫ (t : Space), ‖g t‖ ^ 2 * ‖∫ (k : Space), complexWave kF (ofSpace r + p - ofSpace t) k‖ ^ 2 = ∫ (t : Space), ‖g t‖ ^ 2 * ‖∫ (k : Space), complexWave kF (p - ofSpace (t - r)) k‖ ^ 2
    simp only [ofSpace_sub, sub_sub_eq_add_sub, add_comm p]
  --> ⊢ ∫ (r : Space), convolution (fun x => ‖g x‖ ^ 2) (fun t => ‖⟪fermiVec kF (-t), complexVec kF p⟫‖ ^ 2) (ContinuousLinearMap.mul ℝ ℝ) volume r ∂volume ≤ n ^ 2 * s ^ 2
  · rw [integral_convolution _ hn.integrable_sq hp.integrable_sq.comp_neg]
    --> ⊢ ((ContinuousLinearMap.mul ℝ ℝ) (∫ (x : Space), ‖g x‖ ^ 2)) (∫ (x : Space), ‖⟪fermiVec kF (-x), complexVec kF p⟫‖ ^ 2) ≤ n ^ 2 * s ^ 2
    exact mul_le_mul hn.integral_le ((integral_neg_eq_self _ _).trans_le hp.integral_le)
      (integral_nonneg fun _ => sq_nonneg _) (sq_nonneg _)

variable [IsFermi kF]

/-- How much a moving hole sees of a kick and its source. -/
theorem outerNormLe_star_apply (hg : MemLp g ⊤) (hi : Integrable g) (hn : NormLe volume g n)
    (hB : EndsInStrip σ' B) (hc : ‖c‖ * holeSize σ' ≤ 1) (hp : ‖p.im‖ ≤ σ)
    (hs : ‖complexVec kF p‖ ≤ s) (hν : √ν ≤ s) :
    OuterNormLe volume
      (fun r => ‖star (compress kF g + c • sourceOp kF B) (complexVec kF (ofSpace r + p))‖)
      (s * (n + √(holeSize (σ + σ')) / ν)) := by
  have h₀ := (norm_nonneg _).trans hs
  --> h₀ : 0 ≤ s
  have h₁ : ‖c‖ * ‖complexVec kF (star B.1)‖ ≤ s / ν := by
    grw [← hν, sqrt_div_self', le_div_iff₀ (sqrt_pos.2 ν_pos), hB.norm_le.1,
      ν_le_holeSize ((norm_nonneg _).trans hB.1), mul_assoc, mul_self_sqrt hB.holeSize_pos.le, hc]
    --> ⊢ 0 ≤ ν
    exact ν_pos.le
  have h₂ := (outerNormLe_inner_complexVec (kF := kF) B.2 p).mono
    (le_sqrt_of_sq_le (norm_complexVec_sq_le (σ := σ + σ') (by
      --> ⊢ ‖(p - star B.2).im‖ ≤ σ + σ'
      rw [ComplexPoint.im_sub, ComplexPoint.im_star, sub_neg_eq_add]
      --> ⊢ ‖p.im + B.2.im‖ ≤ σ + σ'
      exact norm_add_le_of_le hp hB.2)))
  --> h₂ : OuterNormLe volume (fun r => ‖⟪complexVec kF B.2, complexVec kF (ofSpace r + p)⟫‖) √(holeSize (σ + σ'))
  have hi' : Integrable fun t => conj (g t) := Complex.conjCLE.integrable_comp_iff.2 hi
  rw [star_add, (isFrame_fermiVec kF).star_mixture hi, sourceOp, smul_ketBra, star_ketBra]
  --> ⊢ OuterNormLe volume (fun r => ‖((mixture volume (fermiVec kF) fun x => (starRingEnd ℂ) (g x)) + ketBra (complexVec kF (star B.1)) (c • complexVec kF B.2)) (complexVec kF (ofSpace r + p))‖) …
  refine (((outerNormLe_compress (memLp_conj hg) hi' hn.conjugate hs).add
    (h₂.const_mul (div_nonneg h₀ ν_pos.le))).mono (le_of_eq (by ring))).of_le fun r => ?_
  --> r : Space
  --> ⊢ … ≤ ‖(compress kF fun x => (starRingEnd ℂ) (g x)) (complexVec kF (ofSpace r + p))‖ + s / ν * ‖⟪complexVec kF B.2, complexVec kF (ofSpace r + p)⟫‖
  rw [add_apply, ketBra_apply]
  --> ⊢ ‖… (complexVec kF (ofSpace r + p)) + ⟪c • complexVec kF B.2, complexVec kF (ofSpace r + p)⟫ • complexVec kF (star B.1)‖ ≤ …
  refine norm_add_le_of_le le_rfl ?_
  --> ⊢ ‖⟪c • complexVec kF B.2, complexVec kF (ofSpace r + p)⟫ • complexVec kF (star B.1)‖ ≤ s / ν * ‖⟪complexVec kF B.2, complexVec kF (ofSpace r + p)⟫‖
  rw [norm_smul, inner_smul_left, norm_mul, Complex.norm_conj, mul_right_comm]
  --> ⊢ ‖c‖ * ‖complexVec kF (star B.1)‖ * … ≤ s / ν * ‖⟪complexVec kF B.2, complexVec kF (ofSpace r + p)⟫‖
  exact mul_le_mul_of_nonneg_right h₁ (norm_nonneg _)

/-- The dipole `A`, moved by `r`. -/
abbrev shift (r : Space) (A : ComplexEnds) : ComplexEnds := (ofSpace r + A.1, ofSpace r + A.2)

theorem _root_.Jellium.Math.EndsInStrip.shift (h : EndsInStrip σ A) (r : Space) :
    EndsInStrip σ (shift r A) := by
  simpa only [EndsInStrip, ComplexPoint.im_add, ComplexPoint.im_ofSpace, zero_add] using h

/-- The `L²` norm of the link between kicks of `L¹` norm `m` and `L²` norm `n`. -/
noncomputable def linkNorm (σ m n : ℝ) : ℝ := (2 * m * ν + 1) * (n + √(holeSize σ) / ν)

/-- **Clustering in `L²`.** The connected determinant of two complex dipoles is square integrable in
their separation. -/
theorem outerNormLe_sourceDet_sub
    (H : ∀ r, HolderCostLe kF (fun t => u (t - r)) (c • sourceOp kF (shift r A)) w Λ)
    (H' : HolderCostLe kF v (c' • sourceOp kF B) w' Λ') (hw : w + w' = 1)
    (hu : Measurable (u · - 1)) (hv : Measurable (v · - 1)) (hA : EndsInStrip σ A)
    (hB : EndsInStrip σ' B) (hc : ‖c‖ * holeSize σ ≤ 1) (hc' : ‖c'‖ * holeSize σ' ≤ 1)
    (hm : ∫ t, ‖u t - 1‖ ≤ m) (hn : NormLe volume (v · - 1) n) :
    OuterNormLe volume (fun r =>
      ‖sourceDet kF (fun t => u (t - r) * v t) (c • sourceOp kF (shift r A) + c' • sourceOp kF B) -
        sourceDet kF (fun t => u (t - r)) (c • sourceOp kF (shift r A)) *
          sourceDet kF v (c' • sourceOp kF B)‖)
      (4 * exp (Λ + Λ') * linkNorm (σ + σ') m n) := by
  have hσ := (norm_nonneg _).trans hA.1
  --> hσ : 0 ≤ σ
  have hi : Integrable (u · - 1) := by simpa only [sub_zero] using (H 0).integrable
  have young {f : Space → ℝ} {a : ℝ} (h : OuterNormLe volume f a) (hf) (h₀) :=
    (h.convolve hf h₀ hi.norm hu.norm fun _ => norm_nonneg _).mono
      (mul_le_mul_of_nonneg_right hm h.1)
  -- Bound in `L²` what a moving hole feels of the fixed dipole.
  --> young : ∀ {f : Space → ℝ} {a : ℝ}, OuterNormLe volume f a → Measurable f → (∀ (z : Space), 0 ≤ f z) → OuterNormLe volume (fun r => ∫ (z : Space), ‖u (z - r) - 1‖ * f z) (m * a)
  have h₁ := outerNormLe_star_apply (kF := kF) (p := ofSpace 0) H'.bounded H'.integrable hn hB hc'
    (norm_zero.trans_le hσ) (complexVec_ofSpace (kF := kF) 0 ▸ norm_fermiVec_le 0) le_rfl
  --> h₁ : OuterNormLe volume (fun r => ‖(star ((compress kF fun x => v x - 1) + c' • sourceOp kF B)) (complexVec kF (ofSpace r + ofSpace 0))‖) (√ν * (n + √(holeSize (σ + σ')) / ν))
  have h₂ := outerNormLe_star_apply H'.bounded H'.integrable hn hB hc' (kF := kF) (p := star A.1)
    ((norm_neg A.1.im).trans_le hA.1) hA.norm_le.1 (sqrt_le_sqrt (ν_le_holeSize hσ))
  --> h₂ : OuterNormLe volume (fun r => ‖(star ((compress kF fun x => v x - 1) + c' • sourceOp kF B)) (complexVec kF (ofSpace r + star A.1))‖) (√(holeSize σ) * (n + √(holeSize (σ + σ')) / ν))
  have h₃ := (OuterNormLe.of_normLe hn).mono
    (le_add_of_nonneg_right (div_nonneg (sqrt_nonneg (holeSize (σ + σ'))) ν_pos.le))
  --> h₃ : OuterNormLe volume (fun x => ‖v x - 1‖) (n + √(holeSize (σ + σ')) / ν)
  simp only [← ofSpace_add, add_zero, complexVec_ofSpace] at h₁
  --> h₁ : OuterNormLe volume (fun r => ‖… (fermiVec kF r)‖) …
  have key (r s) := (H r).norm_sub_le (s := s) H' hw
  unfold linkNorm
  --> ⊢ OuterNormLe volume … (4 * rexp (Λ + Λ') * ((2 * m * ν + 1) * (n + √(holeSize (σ + σ')) / ν)))
  generalize compress kF (v · - 1) + c' • sourceOp kF B = Y at h₁ h₂ key
  --> Y : Orbital →L[ℂ] Orbital
  --> h₁ : OuterNormLe volume (fun r => ‖(star Y) (fermiVec kF r)‖) (√ν * (n + √(holeSize (σ + σ')) / ν))
  --> h₂ : OuterNormLe volume (fun r => ‖(star Y) …‖) …
  --> key : ∀ (r : Space) (s : ℝ), TraceLe (((compress kF fun x => u (x - r) - 1) + c • sourceOp kF (shift r A)) * Y) s → ‖sourceDet kF (fun t => u (t - r) * v t) (c • sourceOp kF (shift r A) + c' • sourceOp kF B) - sourceDet kF (fun t => u (t - r)) (c • sourceOp kF (shift r A)) * sourceDet kF v (c' • sourceOp kF B)‖ ≤ 4 * rexp (Λ + Λ') * (s + (∫ (t : Space), ‖u (t - r) - 1‖ * ‖v t - 1‖) * ν)
  generalize n + √(holeSize (σ + σ')) / ν = L at h₁ h₂ h₃ ⊢
  --> L : ℝ;  h₁ : OuterNormLe volume (fun r => ‖(star Y) (fermiVec kF r)‖) (√ν * L)
  --> h₂ : OuterNormLe volume (fun r => ‖(star Y) (complexVec kF (ofSpace r + star A.1))‖) (√(holeSize σ) * L)
  --> h₃ : OuterNormLe volume (fun x => ‖v x - 1‖) L
  --> ⊢ OuterNormLe volume … (4 * rexp (Λ + Λ') * ((2 * m * ν + 1) * L))
  simp only [add_mul _ _ Y, smul_mul_assoc, sourceOp.eq_1 _ (shift _ A), ketBra_mul] at key
  -- The moving dipole is a superposition of such holes, so Young's inequality applies.
  refine .of_le (.const_mul ?_ (by positivity)) fun r =>
    key r _ ((traceLe_compress_mul (H r).integrable Y).add ((traceLe_ketBra _ _).smul c))
  --> ⊢ OuterNormLe volume (fun r => (∫ (t : Space), ‖u (t - r) - 1‖ * ‖(star Y) (fermiVec kF t)‖) * √ν + ‖c‖ * (‖(star Y) (complexVec kF (star (ofSpace r + A.1)))‖ * ‖complexVec kF (ofSpace r + A.2)‖) + (∫ (t : Space), ‖u (t - r) - 1‖ * ‖v t - 1‖) * ν) ((2 * m * ν + 1) * L)
  refine (((((young h₁ (Continuous.measurable (by fun_prop)) fun _ => norm_nonneg _).const_mul
    (sqrt_nonneg ν)).add
    ((h₂.const_mul (sqrt_nonneg (holeSize σ))).const_mul (norm_nonneg c))).add
    ((young h₃ hv.norm fun _ => norm_nonneg _).const_mul ν_pos.le)).mono ?_).of_le fun r => ?_
  --> ⊢ √ν * (m * (√ν * L)) + ‖c‖ * (√(holeSize σ) * (√(holeSize σ) * L)) + ν * (m * L) ≤ (2 * m * ν + 1) * L
  · linear_combination mul_le_mul_of_nonneg_right hc h₃.1 + m * L * mul_self_sqrt ν_pos.le +
      ‖c‖ * L * mul_self_sqrt hA.holeSize_pos.le
  --> r : Space
  --> ⊢ … ≤ (√ν * ∫ (z : Space), ‖u (z - r) - 1‖ * ‖(star Y) (fermiVec kF z)‖) + ‖c‖ * (√(holeSize σ) * ‖(star Y) (complexVec kF (ofSpace r + star A.1))‖) + ν * ∫ (z : Space), ‖u (z - r) - 1‖ * ‖v z - 1‖
  · rw [star_add, star_ofSpace]
    --> ⊢ … + ‖c‖ * (… * ‖complexVec kF (ofSpace r + A.2)‖) + (∫ (t : Space), ‖u (t - r) - 1‖ * ‖v t - 1‖) * ν ≤ (√ν * ∫ (z : Space), ‖u (z - r) - 1‖ * ‖(star Y) (fermiVec kF z)‖) + ‖c‖ * (√(holeSize σ) * ‖(star Y) (complexVec kF (ofSpace r + star A.1))‖) + …
    linear_combination ‖c‖ * ‖star Y (complexVec kF (ofSpace r + star A.1))‖ *
      ((hA.shift r).norm_le (kF := kF)).2

-- Left out here: 7 repetitive declarations (Continues, OnStrip, endShare, …, complexKick).
end Jellium.Growth
end Jellium.Upper.Growth.Link
section Jellium.Upper.Growth.Kicks
open MeasureTheory Finset Real Jellium.Math Jellium.Kick Jellium.Dipoles
open Complex (I)
open scoped Shortcuts ComplexConjugate
namespace Jellium.Growth
variable {kF : ℝ}
variable {E : Type*} [NormedAddCommGroup E] [NormedSpace ℂ E] {A B : ComplexEnds}
  {σ σ' w m n Λ c k : ℝ} {f : ComplexPoint → ℂ} {J : Space → ℝ} {K : Orbital →L[ℂ] Orbital}

/-- The moment with two electrons removed. -/
noncomputable def doubleMoment (kF : ℝ) (u : Space → ℂ) (A B : ComplexEnds) : ℂ :=
  sourceDet kF u (sourceOp kF A + sourceOp kF B) - sourceDet kF u (sourceOp kF A) -
    complexMoment kF u B

-- Left out here: 20 repetitive declarations (pairPhase, bias, of_mirror, …, weight_mul).
namespace Continues
variable (hf : Continues f J)
include hf

/-- A dipole costs no more than it would among independent electrons. -/
theorem holderCostLe [IsFermi kF] (hw : 0 ≤ w) (h₀ : w = 0 → σ = 0)
    (h : OnStrip f σ (fun z => cosh (2 / w * z.im) - 1) Λ) (hA : EndsInStrip σ A)
    (hK : TraceLe K k) : HolderCostLe kF (complexKick f A) K w (w * Λ * ν + k) := by
  have int := hf.integrable_bias (2 / w)
  --> int : ∀ (p : ComplexPoint), Integrable (bias f (2 / w) p) volume
  refine ⟨hw, hf.kick.integrable A, hf.kick.memLp A, _, k, hK,
    ((int A.2).fun_add (int (star A.1))).div_const 2, ?_, fun t =>
      ⟨_, (Complex.norm_exp _).trans (congrArg exp (hf.weight_mul h₀ hA t).symm), ?_⟩⟩
  --> ⊢ (w * ∫ (t : Space), (bias f (2 / w) A.2 t + bias f (2 / w) (star A.1) t) / 2) * fermiKernel kF 0 + k ≤ w * Λ * ν + k
  · have := fermiKernel_zero_nonneg (kF := kF)
    --> this : 0 ≤ fermiKernel kF 0
    have : 0 ≤ Λ :=
      let ⟨_, _, le, h⟩ := h _ hA.2
      (integral_nonneg fun t => (sub_nonneg.2 (one_le_cosh _)).trans (le t)).trans h
    grw [integral_div, integral_add (int _) (int _), hf.integral_bias_le h hA.2,
      hf.integral_bias_le h (by simpa using hA.1), add_self_div_two, fermiKernel_zero_le (kF := kF)]
  --> t : Space
  --> ⊢ rexp (((f (ofSpace t - A.1) - f (ofSpace t - A.2)) * I).re / w) ≤ 1 + (bias f (2 / w) A.2 t + bias f (2 / w) (star A.1) t) / 2
  · obtain ⟨α, β, e, hα, hβ⟩ := hf.exists_ends w A t
    --> α β : ℝ;  e : rexp (((f (ofSpace t - A.1) - f (ofSpace t - A.2)) * I).re / w) = α * β
    --> hα : α ^ 2 ≤ 1 + bias f (2 / w) A.2 t;  hβ : β ^ 2 ≤ 1 + bias f (2 / w) (star A.1) t
    linarith [two_mul_le_add_sq α β]

end Continues

end Jellium.Growth

end Jellium.Upper.Growth.Kicks

section Jellium.Upper.Growth.Noise

/-!
# The meter's noise, for complex ends

The meter gives each dipole a Gaussian random phase, which is the difference of a random field
between its ends. If that field has the correlation function `f`, then the mean of the phase factors
of two dipoles is `exp (logDamping f A B)`. `Extension.lean` bounds this in a strip.
-/

open MeasureTheory Finset Real Jellium.Math Jellium.Kick
open Complex (I)
open scoped Shortcuts ComplexConjugate

namespace Jellium.Growth

variable {A B : ComplexEnds} {σ σ' n : ℝ} {f : ComplexPoint → ℂ} {J : Space → ℝ}

/-- The covariance of the random phases of two dipoles with complex ends. For real ends it is
`noise`. -/
def complexNoise (f : ComplexPoint → ℂ) (A B : ComplexEnds) : ℂ :=
  f (A.1 - B.1) - f (A.1 - B.2) - f (A.2 - B.1) + f (A.2 - B.2)

/-- The logarithm of the average of the noise's phase. -/
noncomputable def logDamping (f : ComplexPoint → ℂ) (A B : ComplexEnds) : ℂ :=
  -complexNoise f A A / 2 + -complexNoise f B B / 2 + -complexNoise f A B

/-- The noise between two complex dipoles is square integrable in their distance. -/
theorem OnStrip.outerNormLe_noise (h : OnStrip f (σ + σ') (‖·‖ ^ 2) n) (hA : EndsInStrip σ A)
    (hB : EndsInStrip σ' B) :
    OuterNormLe volume (fun r => ‖complexNoise f A (shift r B)‖) (4 * √n) := by
  have key {p q : ComplexPoint} (hp) (hq) :=
    (h.outerNormLe (norm_im_sub_le (p := p) (q := q) hp hq).2).comp
      (Measure.measurePreserving_sub_left _ 0)
  --> key : ∀ {p q : ComplexPoint}, ‖p.im‖ ≤ σ → ‖q.im‖ ≤ σ' → OuterNormLe volume (fun r => ‖f (ofSpace (0 - r) - (q - p))‖) √n
  simp only [ofSpace_sub, show ofSpace 0 = 0 from rfl, sub_sub_sub_eq, zero_add] at key
  --> key : ∀ {p q : ComplexPoint}, ‖p.im‖ ≤ σ → ‖q.im‖ ≤ σ' → OuterNormLe volume (fun r => ‖f (p - (ofSpace r + q))‖) √n
  exact (((((key hA.1 hB.1).add (key hA.1 hB.2)).add (key hA.2 hB.1)).add (key hA.2 hB.2)).mono
    (by linarith)).of_le
    fun _ => norm_add_le_of_le (norm_sub_le_of_le (norm_sub_le _ _) le_rfl) le_rfl

namespace Continues

variable (hf : Continues f J)
include hf

theorem noise_ofDipole (A B : Dipole) : complexNoise f (ofDipole A) (ofDipole B) = noise J A B := by
  simp only [complexNoise, ofDipole, ← ofSpace_sub, hf.real, noise]; push_cast; /-> ⊢ ↑(J (A.1 - B.1)) - ↑(J (A.1 - B.2)) - ↑(J (A.2 - B.1)) + ↑(J (A.2 - B.2)) = ↑(J (A.1 - B.1)) - ↑(J (A.1 - B.2)) - ↑(J (A.2 - B.1)) + ↑(J (A.2 - B.2)) -/ rfl

end Continues

end Jellium.Growth

end Jellium.Upper.Growth.Noise

section Jellium.Upper.Growth.Bias

/-!
# What a complex end costs

The density matrix is the overlap of two states, one for each end of the dipoles. A complex end
biases the weight of every electron of its state. So if only one kick fails to be a pure phase, its
moments are bounded by a problem with a single end. Hadamard's three lines interpolate between the
two kicks, which is Hölder's inequality, and also carry the bound from the edge of a strip inwards.

`Biases` collects what one dipole costs, and `Biases.moments_le` is the result. The folder
`TwoSided/Bias` computes those costs.
-/

open MeasureTheory Real Jellium.Kick Jellium.Math
open Complex (I)
open scoped Shortcuts ComplexInnerProductSpace

namespace Jellium.Growth

variable {kF kF' : Fermi} {u : Space → ℂ} {f f' : ComplexPoint → ℂ}
  {p : ComplexPoint} {A B : ComplexEnds} {k : ℕ} {κ κ' : ℕ → ℝ}
  {w w' Λ σ σ' a b M M' : ℝ} {C : Fin k → ComplexEnds} {τ : Fin k → ℝ} {K : Orbital →L[ℂ] Orbital}

/-- **Hadamard's three lines.** A side that has no weight needs no bound. -/
theorem norm_le_of_sides {F : ℂ → ℂ} (hF : Differentiable ℂ F) (hw : 0 ≤ w) (hw' : 0 ≤ w')
    (e : w + w' = 1) (h : ∀ z : ℂ, z.re ∈ Set.Icc 0 1 → ‖F z‖ ≤ M')
    (h₁ : w ≠ 0 → ∀ z : ℂ, z.re = 1 → ‖F z‖ ≤ exp a * M)
    (h₀ : w' ≠ 0 → ∀ z : ℂ, z.re = 0 → ‖F z‖ ≤ exp b * M) : ‖F w‖ ≤ exp (w * a + w' * b) * M := by
  obtain rfl | n := eq_or_ne w 0
  --> hw : 0 ≤ 0;  e : 0 + w' = 1;  h₁ : 0 ≠ 0 → ∀ (z : ℂ), z.re = 1 → ‖F z‖ ≤ rexp a * M
  --> ⊢ ‖F ↑0‖ ≤ rexp (0 * a + w' * b) * M
  · simp_all
  --> n : w ≠ 0
  obtain rfl | n' := eq_or_ne w' 0
  --> hw' : 0 ≤ 0;  e : w + 0 = 1;  h₀ : 0 ≠ 0 → ∀ (z : ℂ), z.re = 0 → ‖F z‖ ≤ rexp b * M
  --> ⊢ ‖F ↑w‖ ≤ rexp (w * a + 0 * b) * M
  · simp_all
  --> n' : w' ≠ 0
  have hM := nonneg_of_mul_nonneg_right ((norm_nonneg _).trans (h₁ n 1 rfl)) (exp_pos a)
  --> hM : 0 ≤ M
  refine (Complex.HadamardThreeLines.norm_le_interp_of_mem_verticalClosedStrip₀₁' F (z := w)
    ⟨hw, e ▸ le_add_of_nonneg_right hw'⟩ hF.diffContOnCl ⟨_, Set.forall_mem_image.2 h⟩ (h₀ n')
    (h₁ n)).trans_eq ?_
  --> ⊢ (rexp b * M) ^ (1 - (↑w).re) * (rexp a * M) ^ (↑w).re = rexp (w * a + w' * b) * M
  simp only [Complex.ofReal_re, ← eq_sub_of_add_eq' e, mul_rpow (exp_nonneg _) hM, ← exp_mul]
  --> ⊢ rexp (b * w') * M ^ w' * (rexp (a * w) * M ^ w) = rexp (w * a + w' * b) * M
  rw [mul_comm, mul_mul_mul_comm, ← exp_add, ← rpow_add' hM (by simp [e]), e, rpow_one, mul_comm a,
    mul_comm b]

/-- Every point of a strip is in the middle of a complex chord. -/
theorem exists_chord (hp : ‖p.im‖ ≤ σ) :
    ∃ γ : ℂ → ComplexPoint, Differentiable ℂ γ ∧ γ (2⁻¹ : ℝ) = p ∧
      ∀ z, (z.re ∈ Set.Icc 0 1 → ‖(γ z).im‖ ≤ σ) ∧ (z.re = 0 ∨ z.re = 1 → ‖(γ z).im‖ = σ) := by
  have hσ := (norm_nonneg _).trans hp
  --> hσ : 0 ≤ σ
  have gap := sub_nonneg.2 (pow_le_pow_left₀ (norm_nonneg _) hp 2)
  --> gap : 0 ≤ σ ^ 2 - ‖p.im‖ ^ 2
  obtain ⟨U, e⟩ : ∃ U : Space ≃ₗᵢ[ℝ] Space, U (.single 0 ‖p.im‖) = p.im :=
    ⟨_, Submodule.reflection_sub (by simp)⟩
  generalize ‖p.im‖ = y at e gap
  --> y : ℝ;  e : U (EuclideanSpace.single 0 y) = p.im;  gap : 0 ≤ σ ^ 2 - y ^ 2
  refine ⟨fun z => p + ((2 * z - 1) * I) • ofSpace (U (.single 1 √(σ ^ 2 - y ^ 2))), by fun_prop,
    by simp, fun z => ?_⟩
  --> z : ℂ
  --> ⊢ (z.re ∈ Set.Icc 0 1 → ‖((fun z => p + ((2 * z - 1) * I) • ofSpace (U (EuclideanSpace.single 1 √(σ ^ 2 - y ^ 2)))) z).im‖ ≤ σ) ∧ (z.re = 0 ∨ z.re = 1 → ‖((fun z => p + ((2 * z - 1) * I) • ofSpace (U (EuclideanSpace.single 1 √(σ ^ 2 - y ^ 2)))) z).im‖ = σ)
  rw [ComplexPoint.im_add, ComplexPoint.im_smul_ofSpace, ← e, ← map_smul, ← map_add, U.norm_map,
    ← sq_le_sq₀ (norm_nonneg _) hσ, ← sq_eq_sq₀ (norm_nonneg _) hσ,
    show ‖(_ : Space)‖ ^ 2 = y ^ 2 + (2 * z.re - 1) ^ 2 * (σ ^ 2 - y ^ 2) by
      simp [EuclideanSpace.real_norm_sq_eq, Fin.sum_univ_three, mul_pow, gap]]
  --> ⊢ (z.re ∈ Set.Icc 0 1 → y ^ 2 + (2 * z.re - 1) ^ 2 * (σ ^ 2 - y ^ 2) ≤ σ ^ 2) ∧ (z.re = 0 ∨ z.re = 1 → y ^ 2 + (2 * z.re - 1) ^ 2 * (σ ^ 2 - y ^ 2) = σ ^ 2)
  exact ⟨fun h => by linarith [mul_nonneg (mul_nonneg h.1 (sub_nonneg.2 h.2)) gap],
    by rintro (h | h) <;> norm_num [h]⟩

/-- Both ends are at the edge of the strip. -/
def OnEdge (σ : ℝ) (A : ComplexEnds) : Prop := ‖A.1.im‖ = σ ∧ ‖A.2.im‖ = σ

/-- **The maximum principle**, for all four ends at once. -/
theorem norm_le_of_edges {F : ComplexEnds × ComplexEnds → ℂ}
    (hF : Differentiable ℂ F) (hA : EndsInStrip σ A)
    (hB : EndsInStrip σ' B) (h' : ∀ {A B}, EndsInStrip σ A → EndsInStrip σ' B → ‖F (A, B)‖ ≤ M')
    (h : ∀ {A B}, OnEdge σ A → OnEdge σ' B → ‖F (A, B)‖ ≤ M) : ‖F (A, B)‖ ≤ M := by
  have chord {σ A} (hA : EndsInStrip σ A) :
      ∃ γ : ℂ → ComplexEnds, Differentiable ℂ γ ∧ γ (2⁻¹ : ℝ) = A ∧
        ∀ z, (z.re ∈ Set.Icc 0 1 → EndsInStrip σ (γ z)) ∧ (z.re = 0 ∨ z.re = 1 → OnEdge σ (γ z)) :=
    have ⟨_, d, e, h⟩ := exists_chord hA.1
    have ⟨_, d', e', h'⟩ := exists_chord hA.2
    ⟨_, d.prodMk d', Prod.ext e e',
      fun z => ⟨fun x => ⟨(h z).1 x, (h' z).1 x⟩, fun x => ⟨(h z).2 x, (h' z).2 x⟩⟩⟩
  obtain ⟨α, dα, rfl, hα⟩ := chord hA
  --> α : ℂ → ComplexEnds;  dα : Differentiable ℂ α
  --> hα : ∀ (z : ℂ), (z.re ∈ Set.Icc 0 1 → EndsInStrip σ (α z)) ∧ (z.re = 0 ∨ z.re = 1 → OnEdge σ (α z))
  --> hA : EndsInStrip σ (α ↑2⁻¹)  ⊢ ‖F (α ↑2⁻¹, B)‖ ≤ M
  obtain ⟨β, dβ, rfl, hβ⟩ := chord hB
  --> β : ℂ → ComplexEnds;  dβ : Differentiable ℂ β
  --> hβ : ∀ (z : ℂ), (z.re ∈ Set.Icc 0 1 → EndsInStrip σ' (β z)) ∧ (z.re = 0 ∨ z.re = 1 → OnEdge σ' (β z))
  --> hB : EndsInStrip σ' (β ↑2⁻¹)  ⊢ ‖F (α ↑2⁻¹, β ↑2⁻¹)‖ ≤ M
  have edge (z hz) : _ ≤ exp 0 * M := (h ((hα z).2 hz) ((hβ z).2 hz)).trans (by simp)
  --> edge : ∀ (z : ℂ), z.re = 0 ∨ z.re = 1 → ‖F (α z, β z)‖ ≤ rexp 0 * M
  exact (norm_le_of_sides (w := 2⁻¹) (w' := 2⁻¹) (hF.comp (dα.prodMk dβ)) (by simp) (by simp)
    (by norm_num) (fun z hz => h' ((hα z).1 hz) ((hβ z).1 hz)) (fun _ z => edge z ∘ .inr)
    fun _ z => edge z ∘ .inl).trans (by simp)

/-! ### Moments with holes -/

/-- `holeSize`, with the gain from a smaller sea. -/
noncomputable def _root_.Jellium.Kick.Fermi.holeSize (kF : Fermi) (σ : ℝ) : ℝ :=
  (kF : ℝ) ^ 3 * Growth.holeSize (kF * σ)

theorem _root_.Jellium.Kick.Fermi.norm_complexVec_sq_le (kF : Fermi) (h : ‖p.im‖ ≤ σ) :
    ‖complexVec kF p‖ ^ 2 ≤ kF.holeSize σ :=
  norm_complexVec_sq_le_mul kF.nonneg (mul_le_mul_of_nonneg_left h kF.nonneg)

/-- The minor of `T` with holes at the ends of the dipoles `C j`. -/
noncomputable abbrev withHoles (kF : Fermi) (T : Orbital →L[ℂ] Orbital)
    (C : Fin k → ComplexEnds) : ℂ :=
  minorDet T (fun j => complexVec kF (star (C j).1)) fun j => complexVec kF (C j).2

/-- A minor is entire in a parameter, if the kick and the ends of the holes are. -/
theorem differentiable_withHoles {E : Type*} [NormedAddCommGroup E] [NormedSpace ℂ E]
    [FiniteDimensional ℂ E] {u : E → Space → ℂ} {C : E → Fin k → ComplexEnds}
    (hu : IsEntireField fun x t => u x t - 1) (hC : ∀ j, Differentiable ℂ (C · j)) :
    Differentiable ℂ fun x => withHoles kF (1 + compress kF (u x · - 1)) (C x) := by
  suffices ∀ K, IsEntireOp K →
      Differentiable ℂ fun x => withHoles kF (1 + compress kF (u x · - 1) + K x) (C x) by
    --> this : ∀ (K : E → Orbital →L[ℂ] Orbital), IsEntireOp K → Differentiable ℂ fun x => withHoles kF ((1 + compress ↑kF fun x_1 => u x x_1 - 1) + K x) (C x)
    simpa using this _ (.const traceLe_zero)
  induction k <;> intro K hK <;> simp only [withHoles, minorDet, add_assoc _ (K _)]
  --> C : E → Fin 0 → ComplexEnds;  hC : ∀ (j : Fin 0), Differentiable ℂ fun x => C x j
  --> K : E → Orbital →L[ℂ] Orbital;  hK : IsEntireOp K
  --> ⊢ Differentiable ℂ fun x => fredholmDet ((1 + compress ↑kF fun x_1 => u x x_1 - 1) + K x)
  case zero => exact differentiable_sourceDet hu hK
  --> a✝ : ∀ {C : E → Fin n✝ → ComplexEnds}, (∀ (j : Fin n✝), Differentiable ℂ fun x => C x j) → ∀ (K : E → Orbital →L[ℂ] Orbital), IsEntireOp K → Differentiable ℂ fun x => withHoles kF ((1 + compress ↑kF fun x_1 => u x x_1 - 1) + K x) (C x)
  --> C : E → Fin (n✝ + 1) → ComplexEnds;  hC : ∀ (j : Fin (n✝ + 1)), Differentiable ℂ fun x => C x j
  --> K : E → Orbital →L[ℂ] Orbital;  hK : IsEntireOp K
  --> ⊢ Differentiable ℂ fun x => (minorDet (… + (K x + ketBra (complexVec (↑kF) (C x 0).2) (complexVec (↑kF) (star (C x 0).1)))) (fun j => complexVec (↑kF) (star (C x j.succ).1)) fun j => complexVec (↑kF) (C x j.succ).2) - minorDet ((1 + compress ↑kF fun x_1 => u x x_1 - 1) + K x) (fun j => complexVec (↑kF) (star (C x j.succ).1)) fun j => complexVec (↑kF) (C x j.succ).2
  case succ ih =>
    --> ih : ∀ {C : E → Fin n✝ → ComplexEnds}, (∀ (j : Fin n✝), Differentiable ℂ fun x => C x j) → ∀ (K : E → Orbital →L[ℂ] Orbital), IsEntireOp K → Differentiable ℂ fun x => withHoles kF ((1 + compress ↑kF fun x_1 => u x x_1 - 1) + K x) (C x)
    exact (ih (hC ·.succ) _ (hK.add (isEntireOp_sourceOp (hC 0)))).fun_sub (ih (hC ·.succ) _ hK)

/-- A crude bound, since the three lines need one. -/
theorem _root_.Jellium.Math.DetLe.norm_withHoles_le (h : DetLe K Λ)
    (hC : ∀ j, EndsInStrip (τ j) (C j)) :
    ‖withHoles kF K C‖ ≤ exp Λ * ∏ j, (exp (holeSize (τ j)) + 1) := by
  induction k generalizing K Λ <;> rw [withHoles, minorDet]
  --> C : Fin 0 → ComplexEnds;  τ : Fin 0 → ℝ;  hC : ∀ (j : Fin 0), EndsInStrip (τ j) (C j)
  --> ⊢ ‖fredholmDet K‖ ≤ rexp Λ * ∏ j, (rexp (holeSize (τ j)) + 1)
  case zero => simpa using h.norm_le
  --> a✝ : ∀ {Λ : ℝ} {C : Fin n✝ → ComplexEnds} {τ : Fin n✝ → ℝ} {K : Orbital →L[ℂ] Orbital}, DetLe K Λ → (∀ (j : Fin n✝), EndsInStrip (τ j) (C j)) → ‖withHoles kF K C‖ ≤ rexp Λ * ∏ j, (rexp (holeSize (τ j)) + 1)
  --> C : Fin (n✝ + 1) → ComplexEnds;  τ : Fin (n✝ + 1) → ℝ
  --> hC : ∀ (j : Fin (n✝ + 1)), EndsInStrip (τ j) (C j)
  --> ⊢ ‖(minorDet (K + ketBra (complexVec (↑kF) (C 0).2) (complexVec (↑kF) (star (C 0).1))) (fun j => complexVec (↑kF) (star (C j.succ).1)) fun j => complexVec (↑kF) (C j.succ).2) - minorDet K (fun j => complexVec (↑kF) (star (C j.succ).1)) fun j => complexVec (↑kF) (C j.succ).2‖ ≤ …
  case succ ih =>
    --> ih : ∀ {Λ : ℝ} {C : Fin n✝ → ComplexEnds} {τ : Fin n✝ → ℝ} {K : Orbital →L[ℂ] Orbital}, DetLe K Λ → (∀ (j : Fin n✝), EndsInStrip (τ j) (C j)) → ‖withHoles kF K C‖ ≤ rexp Λ * ∏ j, (rexp (holeSize (τ j)) + 1)
    refine (norm_sub_le_of_le (ih (h.add (hC 0).traceLe) (hC ·.succ))
      (ih h (hC ·.succ))).trans_eq ?_
    --> ⊢ rexp (Λ + holeSize (τ 0)) * ∏ j, (rexp (holeSize (τ j.succ)) + 1) + rexp Λ * ∏ j, (rexp (holeSize (τ j.succ)) + 1) = …
    rw [Fin.prod_univ_succ, exp_add]; /-> ⊢ rexp Λ * rexp (holeSize (τ 0)) * … + … = rexp Λ * ((rexp (holeSize (τ 0)) + 1) * ∏ i, (rexp (holeSize (τ i.succ)) + 1)) -/ ring

/-- The logarithms of what the weight `S` costs: `κ 0` for its determinant, `κ 1` for any hole, and
`κ 2` for the one at `p`. -/
structure IsBias (kF : Fermi) (S : Orbital →L[ℂ] Orbital) (p : ComplexPoint)
    (κ : ℕ → ℝ) : Prop where
  det : Shrinks S (κ 0)
  other (x : Orbital) : exp (-κ 1) * ‖x‖ ^ 2 ≤ ⟪x, S x⟫.re
  own : InverseLe S (complexVec kF p) (exp (κ 2) * kF.holeSize ‖p.im‖)

/-- A weight that changes nothing costs nothing. -/
theorem isBias_of_eq_zero (h : K = 0) (p : ComplexPoint) : IsBias kF (1 + K) p 0 := by
  have form (x : Orbital) : ⟪x, x⟫.re = ‖x‖ ^ 2 := inner_self_eq_norm_sq (𝕜 := ℂ) x
  have other (x : Orbital) : exp (-0) * ‖x‖ ^ 2 ≤ ⟪x, x⟫.re := by rw [form]; /-> ⊢ rexp (-0) * ‖x‖ ^ 2 ≤ ‖x‖ ^ 2 -/ simp
  rw [h, add_zero]
  --> ⊢ IsBias kF 1 p 0
  exact ⟨⟨1, .one, by simp [fredholmDet_one], (form · |>.le)⟩, other,
    inverseLe_of_le other (kF.norm_complexVec_sq_le le_rfl)⟩

/-- These are the costs at the edge of a strip, if the kick has the weight `w` in Hölder's
inequality. Independent electrons would pay `κ 3` in place of `κ 0`. -/
structure Biases (kF : Fermi) (f : ComplexPoint → ℂ) (σ w : ℝ) (κ : ℕ → ℝ) : Prop where
  continues : ∃ J, Continues f J
  nonneg : 0 ≤ w
  /-- A dipole without weight must be real. -/
  real : w = 0 → σ = 0
  cosh : OnStrip f σ (fun z => cosh (2 / w * z.im) - 1) (κ 3 / ν)
  edge : w ≠ 0 →
    ∀ p : ComplexPoint, ‖p.im‖ = σ → IsBias kF (1 + compress kF (bias f (2 / w) p ·)) p κ

namespace Biases

variable (H : Biases kF f σ w κ) (H' : Biases kF f' σ' w' κ') (hw : w + w' = 1)
include H

/-- The absence of a kick costs nothing, in any sea. -/
theorem zero : Biases kF' 0 σ w 0 :=
  ⟨⟨0, .const (g := 0) measurable_const (integrable_zero ..) fun _ => norm_zero.le, by simp,
      by simp⟩, H.nonneg,
    H.real, fun _ _ => ⟨0, by simp⟩, fun _ p _ => isBias_of_eq_zero (by simp [mixture, bias]) p⟩

/-- The crude cost of a dipole, as for independent electrons, with a source `K` whose trace norm is
at most `a`. It holds in any sea. -/
theorem holderCostLe (hA : EndsInStrip σ A) (hK : TraceLe K a) :
    HolderCostLe kF' (complexKick f A) K w (w * κ 3 + a) := by
  simpa [mul_assoc, ν_pos.ne'] using
    H.continues.choose_spec.holderCostLe (kF := kF') H.nonneg H.real H.cosh hA hK

/-- The bound if all the modulus of `u` comes from `A`. Hole `j` pays the cost number `n j`. -/
theorem norm_withHoles_le (h : w ≠ 0) (hA : OnEdge σ A) (hu : Integrable (u · - 1))
    (hC : ∀ j, EndsInStrip (τ j) (C j)) {n : Fin k → ℕ}
    (hn : ∀ j, n j = 1 ∨ n j = 2 ∧ C j = A ∧ τ j = σ)
    (e : ∀ t, ‖u t‖ = exp (((f (ofSpace t - A.1) - f (ofSpace t - A.2)) * I).re / w)) :
    ‖withHoles kF (1 + compress kF (u · - 1)) C‖ ≤
      exp (κ 0 + ∑ j, κ (n j)) * ∏ j, kF.holeSize (τ j) := by
  obtain ⟨_, hf⟩ := H.continues
  --> w✝ : Space → ℝ;  hf : Continues f w✝
  have hole (q : ComplexEnds → ComplexPoint) (hq : ‖(q A).im‖ = σ) (le : ∀ j, ‖(q (C j)).im‖ ≤ τ j)
      (j) : InverseLe (1 + compress kF (bias f (2 / w) (q A) ·)) (complexVec kF (q (C j)))
        (exp (κ (n j)) * kF.holeSize (τ j)) := by
    obtain e | e := hn j <;> simp only [e, ← hq]
    --> e : n j = 1  ⊢ InverseLe … (complexVec (↑kF) (q (C j))) (rexp (κ 1) * kF.holeSize (τ j))
    exacts [inverseLe_of_le (H.edge h _ hq).other (kF.norm_complexVec_sq_le (le j)),
      (H.edge h _ hq).own]
  have left := (norm_neg A.1.im).trans hA.1
  --> left : ‖-A.1.im‖ = σ
  rw [exp_add, exp_sum, mul_assoc, ← Finset.prod_mul_distrib]
  --> ⊢ ‖withHoles kF (1 + compress ↑kF fun x => u x - 1) C‖ ≤ rexp (κ 0) * ∏ x, rexp (κ (n x)) * kF.holeSize (τ x)
  exact (dominate_compress hu (hf.integrable_bias ..) (hf.integrable_bias ..)
    fun t => e t ▸ hf.exists_ends w A t).norm_minorDet_le (HasDet.one.add (traceLe_compress hu).1)
    (hole (·.2) hA.2 (hC · |>.2)) (hole (star ·.1) left fun j => by simpa using (hC j).1)
    (H.edge h _ hA.2).det (H.edge h (star A.1) left).det

include H' hw

/-- **Hölder's inequality for the moments.** Hole `j` belongs to `A` if `m j`, and else to `B`. -/
theorem norm_joint_le (m : Fin k → Bool) (hA : EndsInStrip σ A) (hB : EndsInStrip σ' B) :
    ‖withHoles kF (1 + compress kF fun t => complexKick f A t * complexKick f' B t - 1)
        fun j => cond (m j) A B‖ ≤
      exp (w * (κ 0 + ∑ j, κ (cond (m j) 2 1)) + w' * (κ' 0 + ∑ j, κ' (cond (m j) 1 2))) *
        ∏ j, kF.holeSize (cond (m j) σ σ') := by
  obtain ⟨⟨_, hf⟩, _, hf'⟩ := And.intro H.continues H'.continues
  --> w✝¹ : Space → ℝ;  hf : Continues f w✝¹;  w✝ : Space → ℝ;  hf' : Continues f' w✝
  have hC {A B} (hA : EndsInStrip σ A) (hB : EndsInStrip σ' B) (j) :
      EndsInStrip (cond (m j) σ σ') (cond (m j) A B) := by cases m j <;> assumption
  have crude {A B} (hA hB) := (((H.holderCostLe (kF' := kF) hA traceLe_zero).joint
    (H'.holderCostLe hB traceLe_zero) hw).norm_withHoles_le (kF := kF) (hC (A := A) (B := B) hA hB))
  --> crude : ∀ {A B : ComplexEnds}, EndsInStrip σ A → EndsInStrip σ' B → ‖withHoles kF ((1 + compress ↑kF fun t => complexKick f A t * complexKick f' B t - 1) + (0 + 0)) fun j => bif m j then A else B‖ ≤ rexp (w * κ 3 + 0 + (w' * κ' 3 + 0)) * ∏ j, (rexp (holeSize (bif m j then σ else σ')) + 1)
  simp only [add_zero] at crude
  -- By the maximum principle, we may put all four ends at the edges of their strips.
  --> crude : ∀ {A B : ComplexEnds}, EndsInStrip σ A → EndsInStrip σ' B → ‖withHoles kF … fun j => bif m j then A else B‖ ≤ rexp (w * κ 3 + w' * κ' 3) * …
  refine norm_le_of_edges (differentiable_withHoles (C := fun p j => cond (m j) p.1 p.2)
    (hf.kick_mul hf') fun j => by cases m j <;> simp) hA hB crude fun {A B} eA eB => ?_
  --> hA : EndsInStrip σ A✝;  hB : EndsInStrip σ' B✝;  eA : OnEdge σ A;  eB : OnEdge σ' B
  --> ⊢ ‖withHoles kF (1 + compress ↑kF fun x => complexKick f (A, B).1 x * complexKick f' (A, B).2 x - 1) fun j => bif m j then (A, B).1 else (A, B).2‖ ≤ …
  replace hA : EndsInStrip σ A := eA.imp Eq.le Eq.le
  replace hB : EndsInStrip σ' B := eB.imp Eq.le Eq.le
  -- At `z` the two moduli are raised to the powers `z / w` and `(1 - z) / w'`.
  have power {φ : Space → ℂ} (h : IsEntireField fun _ : ℂ => φ) (c : ℝ) :
      IsEntireField fun (z : ℂ) t => φ t + ((φ t).re / c : ℝ) * (z - w) :=
    h.add (.mul (h.of_le (C := fun _ => |c|⁻¹) (fun z => by have := h.measurable z; /-> φ : Space → ℂ;  h : IsEntireField fun x => φ;  c : ℝ;  z : ℂ;  this : Measurable φ  ⊢ Measurable fun t => ↑((φ t).re / c) -/ fun_prop)
        (fun _ => differentiable_const _) continuous_const fun _ t => by
          --> φ : Space → ℂ;  h : IsEntireField fun x => φ;  c : ℝ;  x✝ : ℂ;  t : Space
          --> ⊢ ‖↑((φ t).re / c)‖ ≤ ‖φ t‖ * |c|⁻¹
          grw [Complex.norm_real, norm_eq_abs, abs_div, Complex.abs_re_le_norm, div_eq_mul_inv])
      (by fun_prop))
  have U := ((power (hf.exponent (differentiable_const A)) w).add
    (power (hf'.exponent (differentiable_const B)) (-w'))).exp_sub_one
  --> U : IsEntireField fun x t => Complex.exp ((f (ofSpace t - A.1) - f (ofSpace t - A.2)) * I + ↑(((f (ofSpace t - A.1) - f (ofSpace t - A.2)) * I).re / w) * (x - ↑w) + ((f' (ofSpace t - B.1) - f' (ofSpace t - B.2)) * I + ↑(((f' (ofSpace t - B.1) - f' (ofSpace t - B.2)) * I).re / -w') * (x - ↑w))) - 1
  obtain ⟨L, hL, le⟩ := U.exists_integral_le
  --> L : ℂ → ℝ;  hL : Continuous L
  --> le : ∀ (x : ℂ), ∫ (t : Space), ‖Complex.exp ((f (ofSpace t - A.1) - f (ofSpace t - A.2)) * I + ↑(((f (ofSpace t - A.1) - f (ofSpace t - A.2)) * I).re / w) * (x - ↑w) + ((f' (ofSpace t - B.1) - f' (ofSpace t - B.2)) * I + ↑(((f' (ofSpace t - B.1) - f' (ofSpace t - B.2)) * I).re / -w') * (x - ↑w))) - 1‖ ≤ L x
  obtain ⟨L', le'⟩ := exists_le_of_norm_le hL 1
  -- At `z = w` we have the original kick, and on the lines `z.re = 0` and `z.re = 1` only one
  -- modulus is left.
  --> L' : ℝ;  le' : ∀ (x : ℂ), ‖x‖ ≤ 1 → L x ≤ L'
  refine le_of_eq_of_le (by simp [Complex.exp_add, complexKick])
    (norm_le_of_sides (differentiable_withHoles U fun j => differentiable_const (cond (m j) A B))
      H.nonneg H'.nonneg hw
      (fun z hz => ((detLe_compress (U.integrable z) (U.integrable z.re).norm fun t =>
        le_trans ?_ ((norm_le_norm_add_norm_sub' _ 1).trans_eq (congrArg (· + _) norm_one))).mono
        (mul_le_mul_of_nonneg_right
          ((le _).trans (le' _ ((Complex.norm_of_nonneg hz.1).trans_le hz.2)))
          fermiKernel_zero_nonneg)).norm_withHoles_le (hC hA hB))
      (fun h z hz => H.norm_withHoles_le h eA (U.integrable z) (hC hA hB)
        (fun j => by cases m j <;> simp) fun t => ?_)
      fun h z hz => H'.norm_withHoles_le h eB (U.integrable z) (hC hA hB)
        (fun j => by cases m j <;> simp) fun t => ?_)
  --> z : ℂ;  hz : z.re ∈ Set.Icc 0 1;  t : Space  ⊢ (long)
  all_goals simp only [Complex.norm_exp, Complex.add_re, Complex.re_ofReal_mul, Complex.sub_re,
    Complex.ofReal_re, le_rfl, exp_eq_exp, hz, div_neg]
  --> h : w ≠ 0;  hz : z.re = 1
  --> ⊢ ((f (ofSpace t - A.1) - f (ofSpace t - A.2)) * I).re + ((f (ofSpace t - A.1) - f (ofSpace t - A.2)) * I).re / w * (1 - w) + (((f' (ofSpace t - B.1) - f' (ofSpace t - B.2)) * I).re + -(((f' (ofSpace t - B.1) - f' (ofSpace t - B.2)) * I).re / w') * (1 - w)) = ((f (ofSpace t - A.1) - f (ofSpace t - A.2)) * I).re / w
  all_goals
    obtain rfl := eq_sub_of_add_eq' hw
    linarith [hf.weight_mul H.real hA t, hf'.weight_mul H'.real hB t]

/-- **The moments for complex ends**, with no, one or two electrons removed. -/
theorem moments_le (hA : EndsInStrip σ A) (hB : EndsInStrip σ' B) :
    letI u (t : Space) := complexKick f A t * complexKick f' B t
    letI c (m n : ℕ) := exp (w * κ m + w' * κ' n)
    ‖seaDet kF u‖ ≤ c 0 0 ∧ ‖complexMoment kF u A‖ ≤ c 0 0 * c 2 1 * kF.holeSize σ ∧
    ‖complexMoment kF u B‖ ≤ c 0 0 * c 1 2 * kF.holeSize σ' ∧
    ‖doubleMoment kF u A B‖ ≤ c 0 0 * (c 2 1 * c 1 2) * (kF.holeSize σ * kF.holeSize σ') := by
  have h {k} (m : Fin k → Bool) := H.norm_joint_le H' hw m hA hB
  --> h : ∀ {k : ℕ} (m : Fin k → Bool), ‖withHoles kF (1 + compress ↑kF fun t => complexKick f A t * complexKick f' B t - 1) fun j => bif m j then A else B‖ ≤ rexp (w * (κ 0 + ∑ j, κ (bif m j then 2 else 1)) + w' * (κ' 0 + ∑ j, κ' (bif m j then 1 else 2))) * ∏ j, kF.holeSize (bif m j then σ else σ')
  simpa only [doubleMoment, complexMoment, ← sourceDet_zero, sourceDet, sourceOp, withHoles,
      minorDet, add_zero, add_assoc _ (ketBra _ _), Matrix.cons_val_zero, Matrix.cons_val_succ,
      cond, mul_one, Fin.prod_univ_succ, Fin.prod_univ_zero, Fin.sum_univ_succ, Fin.sum_univ_zero,
      mul_add, ← exp_add, add_add_add_comm (w * κ _) (w' * κ' _)] using
    And.intro (h ![]) (And.intro (h ![true]) (And.intro (h ![false]) (h ![true, false])))

end Biases

end Jellium.Growth

end Jellium.Upper.Growth.Bias

section Jellium.Upper.Growth.Generating

/-!
# Two sources in the sea

Let each dipole put a source into its own sea. The determinant is affine in the strength of either
source, and its mixed term is the two-body density matrix.

There is one sea for each spin. A dipole kicks that of its own spin with the pair function `f 0`,
and the other with `f 1`.
-/

open MeasureTheory Finset Real Jellium.Kick Jellium.Dipoles Jellium.Math
open scoped Shortcuts

namespace Jellium.Growth

variable {kF : ℝ} (f : ℕ → ComplexPoint → ℂ) {A B : ComplexEnds} {σ σ' m n q N : ℝ}

/-- A dipole has a source only in its own sea, which it kicks with `f 0`. -/
def ownSource (s : ℕ) (c : ℂ) : ℂ := if s = 0 then c else 0

variable (kF) in
/-- The determinant of the sea that `A` kicks with `f s`, and `B` with `f t`. -/
noncomputable def jointDet (s t : ℕ) (A B : ComplexEnds) (c c' : ℂ) : ℂ :=
  sourceDet kF (fun z => complexKick (f s) A z * complexKick (f t) B z)
    (ownSource s c • sourceOp kF A + ownSource t c' • sourceOp kF B)

variable (kF) in
/-- The product of the two dipoles' separate determinants, which is the limit of `jointDet` for
distant dipoles. -/
noncomputable def apartDet (s t : ℕ) (A B : ComplexEnds) (c c' : ℂ) : ℂ :=
  sourceDet kF (complexKick (f s) A) (ownSource s c • sourceOp kF A) *
    sourceDet kF (complexKick (f t) B) (ownSource t c' • sourceOp kF B)

theorem doubleMoment_ofDipole (u : Space → ℂ) (A B : Dipole) :
    doubleMoment kF u (ofDipole A) (ofDipole B) = seaMoment kF u ![A.1, B.1] ![A.2, B.2] := by
  simp only [doubleMoment, complexMoment, sourceDet, sourceOp_ofDipole, seaDet, seaMoment,
    frameMoment, minorDet, Matrix.cons_val_zero, Matrix.cons_val_succ, add_assoc]

/-- The determinant with two sources generates the density matrices. -/
theorem sourceDet_two [IsFermi kF] {u : Space → ℂ} (hu : Integrable (u · - 1)) (c c' : ℂ)
    (A B : ComplexEnds) :
    sourceDet kF u (c • sourceOp kF A + c' • sourceOp kF B) =
      seaDet kF u +
        c * complexMoment kF u A + c' * complexMoment kF u B + c * c' * doubleMoment kF u A B := by
  have h (A : ComplexEnds) : IsTraceClass (sourceOp kF A) := isTraceClass_ketBra _ _
  rw [sourceDet_add_smul_sourceOp hu ((h A).smul c), add_comm _ (sourceOp kF B),
    sourceDet_add_smul_sourceOp hu (h B), sourceDet_smul_sourceOp hu, add_comm (sourceOp kF B),
    doubleMoment, complexMoment, complexMoment]
  ring

variable {f} {J : ℕ → Space → ℝ} {τ : ℕ} {c c' g : ℂ} (hf : ∀ s < 3, Continues (f s) (J s))

/-! ### The bounds -/

theorem norm_ownSource_mul_le (s : ℕ) (h : ‖c‖ * m ≤ 1) :
    ‖ownSource s c‖ * m ≤ if s = 0 then 1 else 0 := by
  unfold ownSource; split_ifs <;> simp [h]

end Jellium.Growth

end Jellium.Upper.Growth.Generating

section Jellium.Upper.Growth.Continuation

/-!
# The two-body density matrix for complex ends

The moments of the two seas are entire in the four ends, and Hadamard's inequality bounds them.

To see how they cluster, let each dipole put a source into its own sea. The product of the two
determinants is affine in the strength of either source, and its mixed term gives the connected
density matrix. So that inherits the bound in `L²` on the determinants, when a dipole is translated.

The functions `f 0` and `f 1` continue the pair phases for parallel and for opposite spins, and
`f 2` the meter's correlation. The dipoles have the relative spin `τ`. The main statements are
`IsTame.norm_parts_le` and `IsTame.outerNormLe_continuation`.
-/

open MeasureTheory Finset Real Jellium.Kick Jellium.Dipoles Jellium.Math Jellium.TwoSided
open scoped Shortcuts

namespace Jellium.Growth

variable (kF : ℕ → Fermi) (f : ℕ → ComplexPoint → ℂ) (τ : ℕ) {A B : ComplexEnds} {σ σ' m n q N : ℝ}

/-- The two-body density matrix, less `g` times the mean of both kicks. -/
noncomputable def jointPart (g : ℂ) (A B : ComplexEnds) : ℂ :=
  let w (s t : ℕ) (z : Space) := complexKick (f s) A z * complexKick (f t) B z
  .exp (logDamping (f 2) A B) *
    ((ν⁻¹ ^ 2 : ℝ) * (pairPhase (f τ) A B *
        if τ = 0 then doubleMoment (kF 0) (w 0 0) A B * seaDet (kF 1) (w 1 1)
        else complexMoment (kF 0) (w 0 1) A * complexMoment (kF 1) (w 1 0) B) -
      g * (seaDet (kF 0) (w 0 τ) * seaDet (kF 1) (w 1 (1 - τ))))

/-- The limit of `jointPart` for distant dipoles. It vanishes if `g` is the product of their own
entries. -/
noncomputable def distantPart (g : ℂ) (A B : ComplexEnds) : ℂ :=
  let u (s : ℕ) := complexKick (f s)
  .exp (logDamping (f 2) A B + complexNoise (f 2) A B) *
    (seaDet (kF 1) (u 1 A) * seaDet (kF (1 - τ)) (u 1 B)) *
    ((ν⁻¹ ^ 2 : ℝ) * (complexMoment (kF 0) (u 0 A) A * complexMoment (kF τ) (u 0 B) B) -
      g * (seaDet (kF 0) (u 0 A) * seaDet (kF τ) (u 0 B)))

/-- `spinConnected - g * coherent`, for complex ends. -/
noncomputable def continuation (g : ℂ) (A B : ComplexEnds) : ℂ :=
  jointPart kF f τ g A B - distantPart kF f τ g A B

/-- The connected generating function, for sources of the strengths `c` and `c'`. -/
noncomputable def generating (A B : ComplexEnds) (c c' : ℂ) : ℂ :=
  pairPhase (f τ) A B * (.exp (logDamping (f 2) A B) *
      (jointDet (kF 0) f 0 τ A B c c' * jointDet (kF 1) f 1 (1 - τ) A B c c')) -
    .exp (logDamping (f 2) A B + complexNoise (f 2) A B) *
      (apartDet (kF 0) f 0 τ A B c c' * apartDet (kF 1) f 1 (1 - τ) A B c c')

variable {kF f τ} {J : ℕ → Space → ℝ} {c c' g : ℂ} (hf : ∀ s < 3, Continues (f s) (J s))

section

variable (hτ : τ < 2)
include hf hτ

/-- The density matrices are entire functions of the four ends. -/
theorem differentiable_parts :
    Differentiable ℂ (fun p : ComplexEnds × ComplexEnds => jointPart kF f τ g p.1 p.2) ∧
    Differentiable ℂ fun p : ComplexEnds × ComplexEnds => distantPart kF f τ g p.1 p.2 := by
  have fst : Differentiable ℂ fun p : ComplexEnds × ComplexEnds => p.1 := differentiable_fst
  have snd : Differentiable ℂ fun p : ComplexEnds × ComplexEnds => p.2 := differentiable_snd
  have w (s t) (hs : s < 3 := by omega) (ht : t < 3 := by omega) := (hf s hs).kick_mul (hf t ht)
  --> w : ∀ (s t : ℕ), autoParam (s < 3) differentiable_parts._auto_1_1 → autoParam (t < 3) differentiable_parts._auto_1_3 → IsEntireField fun p t_1 => complexKick (f s) p.1 t_1 * complexKick (f t) p.2 t_1 - 1
  have u (s) {A : ComplexEnds × ComplexEnds → ComplexEnds} (hA : Differentiable ℂ A)
      (hs : s < 3 := by decide) := (hf s hs).kick.comp hA
  --> u : ∀ (s : ℕ) {A : ComplexEnds × ComplexEnds → ComplexEnds}, Differentiable ℂ A → autoParam (s < 3) differentiable_parts._auto_1_5 → IsEntireField fun x t => complexKick (f s) (A x) t - 1
  have dets {k k' : Fermi} {u v : ComplexEnds × ComplexEnds → _} (hu hv) :=
    (differentiable_seaDet (kF := k) (u := u) hu).fun_mul
      (differentiable_seaDet (kF := k') (u := v) hv)
  --> dets : ∀ {k k' : Fermi} {u v : ComplexEnds × ComplexEnds → Space → ℂ}, (IsEntireField fun x t => u x t - 1) → (IsEntireField fun x t => v x t - 1) → Differentiable ℂ fun i => seaDet (↑k) (u i) * seaDet (↑k') (v i)
  have singles {k k' : Fermi} {u v} (hu hv) :=
    (differentiable_complexMoment (kF := k) (u := u) hu fst).fun_mul
      (differentiable_complexMoment (kF := k') (u := v) hv snd)
  -- The other factors are explicit.
  --> singles : ∀ {k k' : Fermi} {u v : ComplexEnds × ComplexEnds → Space → ℂ}, (IsEntireField fun x t => u x t - 1) → (IsEntireField fun x t => v x t - 1) → Differentiable ℂ fun i => complexMoment (↑k) (u i) i.1 * complexMoment (↑k') (v i) i.2
  have phase : Differentiable ℂ fun p : ComplexEnds × ComplexEnds => pairPhase (f τ) p.1 p.2 := by
    have := (hf τ (by omega)).differentiable; unfold pairPhase; /-> this : Differentiable ℂ (f τ)  ⊢ Differentiable ℂ fun p => Complex.exp ((f τ (p.2.1 - p.1.1) - f τ (p.2.2 - p.1.2)) * Complex.I) -/ fun_prop
  have noise : Differentiable ℂ fun p : ComplexEnds × ComplexEnds =>
      complexNoise (f 2) p.1 p.2 := by
    have := (hf 2 (by decide)).differentiable; unfold complexNoise; /-> this : Differentiable ℂ (f 2)  ⊢ Differentiable ℂ fun p => f 2 (p.1.1 - p.2.1) - f 2 (p.1.1 - p.2.2) - f 2 (p.1.2 - p.2.1) + f 2 (p.1.2 - p.2.2) -/ fun_prop
  have damping : Differentiable ℂ fun p : ComplexEnds × ComplexEnds =>
      logDamping (f 2) p.1 p.2 := by
    simp only [logDamping, div_eq_mul_inv]; /-> ⊢ Differentiable ℂ fun p => -complexNoise (f 2) p.1 p.1 * 2⁻¹ + -complexNoise (f 2) p.2 p.2 * 2⁻¹ + -complexNoise (f 2) p.1 p.2 -/ fun_prop
  refine ⟨damping.cexp.fun_mul
      (((phase.fun_mul ?_).const_mul _).fun_sub ((dets (w 0 τ) (w 1 (1 - τ))).const_mul g)),
    ((damping.fun_add noise).cexp.fun_mul (dets (u 1 fst) (u 1 snd))).fun_mul
      (((singles (u 0 fst) (u 0 snd)).const_mul _).fun_sub
        ((dets (u 0 fst) (u 0 snd)).const_mul g))⟩
  split_ifs
  --> h✝ : τ = 0
  --> ⊢ Differentiable ℂ fun p => doubleMoment (↑(kF 0)) ((fun s t z => complexKick (f s) p.1 z * complexKick (f t) p.2 z) 0 0) p.1 p.2 * seaDet (↑(kF 1)) ((fun s t z => complexKick (f s) p.1 z * complexKick (f t) p.2 z) 1 1)
  · exact (((differentiable_sourceDet (w 0 0)
      ((isEntireOp_sourceOp fst).add (isEntireOp_sourceOp snd))).fun_sub
      (differentiable_sourceDet (w 0 0) (isEntireOp_sourceOp fst))).fun_sub
      (differentiable_complexMoment (w 0 0) snd)).fun_mul (differentiable_seaDet (w 1 1))
  --> h✝ : ¬τ = 0
  --> ⊢ Differentiable ℂ fun p => complexMoment (↑(kF 0)) ((fun s t z => complexKick (f s) p.1 z * complexKick (f t) p.2 z) 0 1) p.1 * complexMoment (↑(kF 1)) ((fun s t z => complexKick (f s) p.1 z * complexKick (f t) p.2 z) 1 0) p.2
  · exact singles (w 0 1) (w 1 0)

theorem differentiable_continuation :
    Differentiable ℂ fun p : ComplexEnds × ComplexEnds => continuation kF f τ g p.1 p.2 :=
  (differentiable_parts hf hτ).elim .fun_sub

/-- On real dipoles, the continuation is the original function. -/
theorem continuation_ofDipole (A B : Dipole) :
    continuation kF f τ g (ofDipole A) (ofDipole B) =
      spinConnected kF J τ A B - g * coherent kF J τ A B := by
  simp only [continuation, jointPart, distantPart, logDamping, neg_add_cancel_right]
  interval_cases τ
  --> hτ : 0 < 2  ⊢ (long)
  all_goals
    simp (disch := decide) only [fun s hs => (hf s hs).kick_ofDipole, doubleMoment_ofDipole,
      fun s hs => (hf s hs).pairPhase_ofDipole, (hf 2 (by decide)).noise_ofDipole, Complex.exp_add,
      complexMoment_ofDipole, spinConnected, upAndDown, meteredConnected, coherent, damped,
      kickedGamma₁, kickedGamma₂, bySpins, ite_eq_left, ite_eq_right]
    push_cast
    ring

/-- A mixed difference of the generating function picks out the density matrix. -/
theorem continuation_eq_sub {a : ℂ} (h : 4 * a * c * c' = (ν⁻¹ ^ 2 : ℝ)) (A B : ComplexEnds) :
    let Φ := generating kF f τ A B
    continuation kF f τ 0 A B = a * (Φ c c' - Φ c (-c') - (Φ (-c) c' - Φ (-c) (-c'))) := by
  have two (n s hs t ht) :=
    sourceDet_two (kF := kF n) (((hf s hs).kick_mul (hf t ht)).integrable (A, B))
  have one (n s hs A) := sourceDet_smul_sourceOp (kF := kF n) ((hf s hs).kick.integrable A)
  --> one : ∀ (n s : ℕ), s < 3 → ∀ (A : ComplexEnds) (c : ℂ) (A_1 : ComplexEnds), sourceDet (↑(kF n)) (complexKick (f s) A) (c • sourceOp (↑(kF n)) A_1) = seaDet (↑(kF n)) (complexKick (f s) A) + c * complexMoment (↑(kF n)) (complexKick (f s) A) A_1
  interval_cases τ <;>
    simp (disch := decide) only [continuation, jointPart, distantPart, ← h, generating, jointDet,
      apartDet, two, one, ownSource, ite_eq_left, ite_eq_right, Nat.reduceSub] <;> grobner

end

/-! ### The bounds -/

/-- Dipoles in the strips `σ` and `σ'` cost `N` in the meter, and together `Λ s` in the seas that
they kick with `f s`. -/
def IsTame (kF : ℕ → Fermi) (f : ℕ → ComplexPoint → ℂ) (τ : ℕ) (σ σ' N : ℝ)
    (Λ : ℕ → ℕ → ℝ) : Prop :=
  ∃ (w w' : ℝ) (κ κ' : ℕ → _) (kF' : ℕ → Fermi), RelativeSpin kF kF' τ ∧
    w + w' = 1 ∧ (∀ s < 2, Biases (kF s) (f s) σ w (κ s)) ∧
    (∀ s < 2, Biases (kF' s) (f s) σ' w' (κ' s)) ∧ Λ = (fun s n => w * κ s n + w' * κ' s n) ∧
    ∀ A B, EndsInStrip σ A → EndsInStrip σ' B → (logDamping (f 2) A B).re ≤ N

/-- One bound serves the damping by the noise both with and without the covariance of the two
dipoles. That covariance also limits their difference. -/
private theorem damping_le {f : ComplexPoint → ℂ}
    (h : ∀ B, EndsInStrip σ' B → (logDamping f A B).re ≤ N) (hB : EndsInStrip σ' B) :
    let a := Complex.exp (logDamping f A B)
    let b := Complex.exp (logDamping f A B + complexNoise f A B)
    ‖a‖ ≤ exp N ∧ ‖b‖ ≤ exp N ∧ ‖a - b‖ ≤ exp N * ‖complexNoise f A B‖ := by
  have e : logDamping f A (B.2, B.1) =
      logDamping f A B + complexNoise f A B + complexNoise f A B := by
    simp only [logDamping, complexNoise]; ring
  have h₁ := h B hB
  --> h₁ : (logDamping f A B).re ≤ N
  have h₂ : (logDamping f A B + complexNoise f A B).re ≤ N := by
    have := h (B.2, B.1) hB.symm
    --> this : (logDamping f A (B.2, B.1)).re ≤ N
    simp only [e, Complex.add_re] at this ⊢
    --> this : (logDamping f A B).re + (complexNoise f A B).re + (complexNoise f A B).re ≤ N
    --> ⊢ (logDamping f A B).re + (complexNoise f A B).re ≤ N
    linarith
  exact ⟨norm_cexp_le h₁, norm_cexp_le h₂, by simpa using norm_cexp_sub_le h₁ h₂⟩

namespace IsTame

variable {L : ℕ → ℕ → ℝ} {γ : ℝ} (H : IsTame kF f τ σ σ' N L) (hA : EndsInStrip σ A)
  (hB : EndsInStrip σ' B)
include H hA hB

/-- **The growth of the two-body density matrix.** -/
theorem norm_parts_le (hg : ‖g‖ ≤ γ) :
    letI M := exp (N + L 0 0 + L 1 0)
    letI h := (kF 0).holeSize σ * (kF τ).holeSize σ' / ν ^ 2 * exp (L 0 2)
    ‖jointPart kF f τ g A B‖ ≤ M * h * exp (L τ 1) * ‖pairPhase (f τ) A B‖ + M * γ ∧
    ‖distantPart kF f τ g A B‖ ≤ M * (h + γ) := by
  obtain ⟨w, w', κ, κ', kF', spin, hw, H, H', rfl, hN⟩ := H
  --> w w' : ℝ;  κ κ' : ℕ → ℕ → ℝ;  kF' : ℕ → Fermi;  spin : RelativeSpin kF kF' τ;  hw : w + w' = 1
  --> H : ∀ s < 2, Biases (kF s) (f s) σ w (κ s);  H' : ∀ s < 2, Biases (kF' s) (f s) σ' w' (κ' s)
  --> hN : ∀ (A B : ComplexEnds), EndsInStrip σ A → EndsInStrip σ' B → (logDamping (f 2) A B).re ≤ N
  --> ⊢ (long)
  have own := (H 0 two_pos).moments_le (spin.symm.own ▸ H' τ spin.lt) hw hA hB
  have other := (H 1 one_lt_two).moments_le (spin.symm.other ▸ H' (1 - τ) (by omega)) hw hA hB
  have first (s hs) := (H s hs).moments_le (H' s hs).zero hw hA hB
  have second (s hs) := (H s hs).zero.moments_le (H' s hs) hw hA hB
  simp only [show ∀ A t, complexKick 0 A t = 1 by simp [complexKick], mul_one, one_mul,
    Pi.zero_apply, mul_zero] at first second
  have mul := @norm_mul_le_of_le ℂ _
  --> mul : ∀ {a₁ a₂ : ℂ} {r₁ r₂ : ℝ}, ‖a₁‖ ≤ r₁ → ‖a₂‖ ≤ r₂ → ‖a₁ * a₂‖ ≤ r₁ * r₂  ⊢ (long)
  have dets (s hs) := mul (first s hs).1 (second s hs).1
  --> dets : ∀ s < 2, ‖(seaDet ↑(kF s) fun t => complexKick (f s) A t) * seaDet ↑(kF' s) fun t => complexKick (f s) B t‖ ≤ rexp (w * κ s 0 + 0) * rexp (0 + w' * κ' s 0)
  --> ⊢ (long)
  have density := (Complex.norm_of_nonneg (sq_nonneg ν⁻¹)).le
  --> density : ‖↑(ν⁻¹ ^ 2)‖ ≤ ν⁻¹ ^ 2  ⊢ (long)
  have meter := damping_le (hN A · hA) hB
  --> meter : have a := Complex.exp (logDamping (f 2) A B); have b := Complex.exp (logDamping (f 2) A B + complexNoise (f 2) A B); ‖a‖ ≤ rexp N ∧ ‖b‖ ≤ rexp N ∧ ‖a - b‖ ≤ rexp N * ‖complexNoise (f 2) A B‖
  --> ⊢ (long)
  have joint {z m} (h : ‖z‖ ≤ m) := mul meter.1 (norm_sub_le_of_le
    (mul density (mul (le_refl ‖pairPhase (f τ) A B‖) h)) (mul hg (mul own.1 other.1)))
  have distant := mul (mul meter.2.1 (dets 1 one_lt_two)) (norm_sub_le_of_le
    (mul density (mul (first 0 two_pos).2.1 (second 0 two_pos).2.2.1)) (mul hg (dets 0 two_pos)))
  rw [spin.own, spin.other] at distant
  refine ⟨?_, distant.trans_eq (by simp only [exp_add, exp_zero]; /-> ⊢ rexp N * (rexp (w * κ 1 0) * 1 * (1 * rexp (w' * κ' 1 0))) * (ν⁻¹ ^ 2 * (rexp (w * κ 0 0) * 1 * (rexp (w * κ 0 2) * 1) * (kF 0).holeSize σ * (1 * rexp (w' * κ' 0 0) * (1 * rexp (w' * κ' 0 2)) * (kF τ).holeSize σ')) + γ * (rexp (w * κ 0 0) * 1 * (1 * rexp (w' * κ' 0 0)))) = rexp N * (rexp (w * κ 0 0) * rexp (w' * κ' 0 0)) * (rexp (w * κ 1 0) * rexp (w' * κ' 1 0)) * (… * (rexp (w * κ 0 2) * rexp (w' * κ' 0 2)) + γ) -/ ring)⟩
  --> ⊢ ‖jointPart kF f τ g A B‖ ≤ rexp (N + (fun s n => w * κ s n + w' * κ' s n) 0 0 + (fun s n => w * κ s n + w' * κ' s n) 1 0) * (… * rexp ((fun s n => w * κ s n + w' * κ' s n) 0 2)) * rexp ((fun s n => w * κ s n + w' * κ' s n) τ 1) * ‖pairPhase (f τ) A B‖ + rexp (N + (fun s n => w * κ s n + w' * κ' s n) 0 0 + (fun s n => w * κ s n + w' * κ' s n) 1 0) * γ
  have := spin.lt
  --> this : τ < 2
  interval_cases τ
  --> spin : RelativeSpin kF kF' 0;  this : 0 < 2
  --> ⊢ ‖jointPart kF f 0 g A B‖ ≤ … * ((kF 0).holeSize σ * (kF 0).holeSize σ' / ν ^ 2 * …) * rexp (… 0 1) * ‖pairPhase (f 0) A B‖ + …
  · exact (joint (mul own.2.2.2 other.1)).trans_eq (by simp only [exp_add]; ring)
  --> spin : RelativeSpin kF kF' 1;  this : 1 < 2
  --> ⊢ ‖jointPart kF f 1 g A B‖ ≤ … * ((kF 0).holeSize σ * (kF 1).holeSize σ' / ν ^ 2 * …) * rexp (… 1 1) * ‖pairPhase (f 1) A B‖ + …
  · exact (joint (mul own.2.1 other.2.2.1)).trans_eq (by simp only [exp_add]; ring)

variable (hm : ∀ s < 2, ∫ t, ‖complexKick (f s) B t - 1‖ ≤ m)
  (hn : ∀ s < 2, OnStrip (f s) (σ + σ') (endShare · ^ 2) n)
  (hq : OnStrip (f 2) (σ + σ') (‖·‖ ^ 2) q)
include hf hm hn hq

/-- The `L²` norm of the generating function, as one dipole is translated. We cut the links between
the dipoles one at a time: their phase, the noise, and each sea. -/
theorem outerNormLe_generating (hc : ‖c‖ * holeSize σ ≤ 1) (hc' : ‖c'‖ * holeSize σ' ≤ 1) :
    OuterNormLe volume (fun r => ‖generating kF f τ A (shift r B) c c'‖) (exp 1 ^ 2 *
      exp (N + L 0 3 + L 1 3) * (2 * √n + 4 * √q + 8 * linkNorm (σ + σ') m (2 * √n))) := by
  obtain ⟨w, w', κ, κ', kF', spin, hw, H, H', rfl, hN⟩ := H
  --> w w' : ℝ;  κ κ' : ℕ → ℕ → ℝ;  kF' : ℕ → Fermi;  spin : RelativeSpin kF kF' τ;  hw : w + w' = 1
  --> H : ∀ s < 2, Biases (kF s) (f s) σ w (κ s);  H' : ∀ s < 2, Biases (kF' s) (f s) σ' w' (κ' s)
  --> hN : ∀ (A B : ComplexEnds), EndsInStrip σ A → EndsInStrip σ' B → (logDamping (f 2) A B).re ≤ N
  --> ⊢ OuterNormLe volume … (rexp 1 ^ 2 * rexp (N + (fun s n => w * κ s n + w' * κ' s n) 0 3 + (fun s n => w * κ s n + w' * κ' s n) 1 3) * …)
  let Λ (s) := w * κ s 3 + if s = 0 then 1 else 0
  let Λ' (s) := w' * κ' s 3 + if s = 0 then 1 else 0
  have hτ := spin.lt
  --> hτ : τ < 2
  replace H (s hs) : HolderCostLe (kF s) _ (_ • sourceOp (kF s) _) _ (Λ s) :=
    (H s hs).holderCostLe hA ((hA.traceLe.smul _).mono (norm_ownSource_mul_le s hc))
  --> H : ∀ s < 2, HolderCostLe (↑(kF s)) (complexKick (f s) A) (ownSource s c • sourceOp (↑(kF s)) A) w (Λ s)
  replace H' {s} (t ht r) : HolderCostLe (kF s) _ (_ • sourceOp (kF s) _) _ (Λ' t) :=
    (H' t ht).holderCostLe (hB.shift r)
      (((hB.shift r).traceLe.smul _).mono (norm_ownSource_mul_le t hc'))
  --> H' : ∀ {s : ℕ}, ∀ t < 2, ∀ (r : Space), HolderCostLe (↑(kF s)) (complexKick (f t) (shift r B)) (ownSource t c' • sourceOp (↑(kF s)) (shift r B)) w' (Λ' t)
  have hτ' : 1 - τ < 2 := by omega
  -- The dipoles are correlated through each sea, and through their pair phase and the noise.
  have link (s) (hs : s < 2) (t) (ht : t < 2) :
      OuterNormLe volume (fun r =>
          ‖jointDet (kF s) f s t A (shift r B) c c' - apartDet (kF s) f s t A (shift r B) c c'‖)
        (4 * exp (Λ s + Λ' t) * linkNorm (σ + σ') m (2 * √n)) := by
    have le := le_add_of_nonneg_right (a := σ) ((norm_nonneg _).trans hB.1)
    --> le : σ ≤ σ + σ'
    simp only [jointDet, apartDet, complexKick_shift, mul_comm (complexKick _ A _), add_comm σ,
      add_comm (_ • sourceOp _ A), mul_comm (sourceDet _ _ (_ • sourceOp _ A)),
      add_comm (Λ s)] at H' ⊢
    --> H' : ∀ {s : ℕ}, ∀ t < 2, ∀ (r : Space), HolderCostLe (↑(kF s)) (fun t_1 => complexKick (f t) B (t_1 - r)) … w' (Λ' t)
    --> ⊢ (long)
    exact outerNormLe_sourceDet_sub (H' t ht) (H s hs) (add_comm w w' ▸ hw)
      ((hf t (by omega)).kick.measurable B) ((hf s (by omega)).kick.measurable A) hB hA
      ((norm_ownSource_mul_le t hc').trans (ite_le_one le_rfl zero_le_one))
      ((norm_ownSource_mul_le s hc).trans (ite_le_one le_rfl zero_le_one)) (hm t ht)
      (((hn s hs).outerNormLe_kick (hA.imp le.trans' le.trans')).normLe (H s hs).integrable.1)
  have phases := ((hn τ hτ).outerNormLe_pairPhase hA hB).add (hq.outerNormLe_noise hA hB)
  --> phases : OuterNormLe volume (fun r => ‖pairPhase (f τ) A (shift r B) - 1‖ + ‖complexNoise (f 2) A (shift r B)‖) (2 * √n + 4 * √q)
  refine (((((phases.const_mul (exp_nonneg (Λ 0 + Λ' τ))).add (link 0 two_pos τ hτ)).const_mul
    (exp_nonneg (Λ 1 + Λ' (1 - τ)))).add
    ((link 1 one_lt_two _ hτ').const_mul (exp_nonneg (Λ 0 + Λ' τ)))).const_mul (exp_nonneg N)).mono
    (le_of_eq ?_) |>.of_le fun r => ?_
  --> ⊢ rexp N * (rexp (Λ 1 + Λ' (1 - τ)) * (rexp (Λ 0 + Λ' τ) * (2 * √n + 4 * √q) + 4 * rexp (Λ 0 + Λ' τ) * linkNorm (σ + σ') m (2 * √n)) + rexp (Λ 0 + Λ' τ) * (4 * rexp (Λ 1 + Λ' (1 - τ)) * linkNorm (σ + σ') m (2 * √n))) = … * …
  · interval_cases τ <;>
      simp only [Λ, Λ', exp_add, Nat.reduceSub, ite_true, one_ne_zero, ite_false, exp_zero] <;> ring
  --> r : Space
  --> ⊢ … ≤ rexp N * (rexp (Λ 1 + Λ' (1 - τ)) * (rexp (Λ 0 + Λ' τ) * (‖pairPhase (f τ) A (shift r B) - 1‖ + ‖complexNoise (f 2) A (shift r B)‖) + ‖jointDet (↑(kF 0)) f 0 τ A (shift r B) c c' - apartDet (↑(kF 0)) f 0 τ A (shift r B) c c'‖) + rexp (Λ 0 + Λ' τ) * ‖jointDet (↑(kF 1)) f 1 (1 - τ) A (shift r B) c c' - apartDet (↑(kF 1)) f 1 (1 - τ) A (shift r B) c c'‖)
  obtain ⟨h₁, h₂, h₃⟩ := damping_le (hN A · hA) (hB.shift r)
  --> h₁ : ‖Complex.exp (logDamping (f 2) A (shift r B))‖ ≤ rexp N
  --> h₂ : ‖Complex.exp (logDamping (f 2) A (shift r B) + complexNoise (f 2) A (shift r B))‖ ≤ rexp N
  --> h₃ : ‖Complex.exp (logDamping (f 2) A (shift r B)) - Complex.exp (logDamping (f 2) A (shift r B) + complexNoise (f 2) A (shift r B))‖ ≤ rexp N * ‖complexNoise (f 2) A (shift r B)‖
  have hj (s hs t ht) := ((H s hs).joint (H' t ht r) hw).norm_le
  -- Remove these links one at a time.
  --> hj : ∀ s < 2, ∀ t < 2, ‖fredholmDet ((1 + compress ↑(kF s) fun t_1 => complexKick (f s) A t_1 * complexKick (f t) (shift r B) t_1 - 1) + (ownSource s c • sourceOp (↑(kF s)) A + ownSource t c' • sourceOp (↑(kF s)) (shift r B)))‖ ≤ rexp (Λ s + Λ' t)
  have e (φ a b j j' k k' : ℂ) : φ * (a * (j * j')) - b * (k * k') =
      (((φ - 1) * a + (a - b)) * j + b * (j - k)) * j' + b * k * (j' - k') := by ring
  rw [generating, e]
  exact (norm_add_le_of_le
    (norm_mul_le_of_le (norm_add_le_of_le
      (norm_mul_le_of_le (norm_add_le_of_le (norm_mul_le_of_le le_rfl h₁) h₃) (hj 0 two_pos τ hτ))
      (norm_mul_le_of_le h₂ le_rfl)) (hj 1 one_lt_two _ hτ'))
    (norm_mul_le_of_le (norm_mul_le_of_le h₂ ((H 0 two_pos).apart (H' τ hτ r) hw)) le_rfl)).trans_eq
    (by ring)

/-- **The two-body density matrix clusters**, also for complex ends. -/
theorem outerNormLe_continuation :
    OuterNormLe volume (fun r => ‖continuation kF f τ 0 A (shift r B)‖)
      (exp (N + L 0 3 + L 1 3) * (holeSize σ * holeSize σ' / ν ^ 2) *
        (exp 1 ^ 2 * (2 * √n + 4 * √q + 8 * linkNorm (σ + σ') m (2 * √n)))) := by
  have sub {F G : Space → ℂ} {a b} (hF : OuterNormLe volume (‖F ·‖) a)
      (hG : OuterNormLe volume (‖G ·‖) b) :=
    (hF.add hG).of_le fun _ => norm_sub_le _ _
  --> sub : ∀ {F G : Space → ℂ} {a b : ℝ}, OuterNormLe volume (fun x => ‖F x‖) a → OuterNormLe volume (fun x => ‖G x‖) b → OuterNormLe volume (fun x => ‖F x - G x‖) (a + b)
  have step {m : ℝ} (h : 0 < m) : ‖(m : ℂ)⁻¹‖ * m ≤ 1 ∧ ‖-(m : ℂ)⁻¹‖ * m ≤ 1 := by
    simp [abs_of_pos h, h.ne']
  obtain ⟨a₀, b₀⟩ := And.intro hA.holeSize_pos hB.holeSize_pos
  -- Take the mixed difference with the strongest sources that `outerNormLe_generating` allows.
  --> a₀ : 0 < holeSize σ;  b₀ : 0 < holeSize σ'
  have one {c c'} := H.outerNormLe_generating (c := c) (c' := c') hf hA hB hm hn hq
  --> one : ∀ {c c' : ℂ}, ‖c‖ * holeSize σ ≤ 1 → ‖c'‖ * holeSize σ' ≤ 1 → OuterNormLe volume (fun r => ‖generating kF f τ A (shift r B) c c'‖) (rexp 1 ^ 2 * rexp (N + L 0 3 + L 1 3) * (2 * √n + 4 * √q + 8 * linkNorm (σ + σ') m (2 * √n)))
  have row {c} (hc) := sub (@one c _ hc (step b₀).1) (one hc (step b₀).2)
  --> row : ∀ {c : ℂ}, ‖c‖ * holeSize σ ≤ 1 → OuterNormLe volume (fun x => ‖generating kF f τ A (shift x B) c (↑(holeSize σ'))⁻¹ - generating kF f τ A (shift x B) c (-(↑(holeSize σ'))⁻¹)‖) (rexp 1 ^ 2 * rexp (N + L 0 3 + L 1 3) * (2 * √n + 4 * √q + 8 * linkNorm (σ + σ') m (2 * √n)) + rexp 1 ^ 2 * rexp (N + L 0 3 + L 1 3) * (2 * √n + 4 * √q + 8 * linkNorm (σ + σ') m (2 * √n)))
  obtain ⟨-, -, -, -, _, spin, -⟩ := H
  --> spin : RelativeSpin kF w✝ τ
  have pos : 0 ≤ holeSize σ * holeSize σ' / ν ^ 2 / 4 := by positivity
  refine (((sub (row (step a₀).1) (row (step a₀).2)).const_mul pos).mono (le_of_eq (by ring))).of_le
    fun r => ?_
  --> r : Space
  --> ⊢ … ≤ holeSize σ * holeSize σ' / ν ^ 2 / 4 * ‖generating kF f τ A (shift r B) (↑(holeSize σ))⁻¹ (↑(holeSize σ'))⁻¹ - generating kF f τ A (shift r B) (↑(holeSize σ))⁻¹ (-(↑(holeSize σ'))⁻¹) - (generating kF f τ A (shift r B) (-(↑(holeSize σ))⁻¹) (↑(holeSize σ'))⁻¹ - generating kF f τ A (shift r B) (-(↑(holeSize σ))⁻¹) (-(↑(holeSize σ'))⁻¹))‖
  rw [continuation_eq_sub hf spin.lt]
  --> ⊢ ‖?m.441 * (generating kF f τ A (shift r B) ?m.436 ?m.437 - generating kF f τ A (shift r B) ?m.436 (-?m.437) - (generating kF f τ A (shift r B) (-?m.436) ?m.437 - generating kF f τ A (shift r B) (-?m.436) (-?m.437)))‖ ≤ …
  · exact norm_mul_le_of_le (Complex.norm_of_nonneg pos).le le_rfl
  --> ⊢ 4 * ↑(holeSize σ * holeSize σ' / ν ^ 2 / 4) * (↑(holeSize σ))⁻¹ * (↑(holeSize σ'))⁻¹ = ↑(ν⁻¹ ^ 2)
  · norm_cast; /-> ⊢ 4 * (holeSize σ * holeSize σ' / ν ^ 2 / 4) * (holeSize σ)⁻¹ * (holeSize σ')⁻¹ = ν⁻¹ ^ 2 -/ field

end IsTame

end Jellium.Growth

end Jellium.Upper.Growth.Continuation

section Jellium.Upper.TwoSided.Numbering

/-!
# The spins of the certificate

`Spins.py` and `Shells.py` number the spins, and pairs of them. They count equal seas only once, and
leave out the dipoles of an empty one. With this file, most proofs needn't distinguish those cases.
-/

open Finset Real Numerics Jellium.Kick Jellium.Dipoles
open scoped Shortcuts

namespace Jellium.TwoSided

variable {a b p s τ : ℕ}

/-! ### The two seas -/

theorem up_majority_mem : up_majority ∈ Set.Icc (1 / 2) 1 := by
  unfold up_majority
  --> ⊢ (if up_aligned = 1 then 1 else min 1 (max spin_fraction (1 - spin_fraction))) ∈ Set.Icc (1 / 2) 1
  generalize up_aligned = n, spin_fraction = x
  --> n : ℕ;  x : ℝ  ⊢ (if n = 1 then 1 else min 1 (max x (1 - x))) ∈ Set.Icc (1 / 2) 1
  grind

theorem up_filling_mem (i : ℕ) : up_filling i ∈ Set.Icc 0 1 := by
  obtain ⟨half, one⟩ := up_majority_mem
  --> half : 1 / 2 ≤ up_majority;  one : up_majority ≤ 1
  unfold up_filling
  --> ⊢ (if i = 0 then 1 else 1 / up_majority - 1) ∈ Set.Icc 0 1
  split_ifs
  --> h✝ : i = 0  ⊢ 1 ∈ Set.Icc 0 1
  · simp
  --> h✝ : ¬i = 0  ⊢ 1 / up_majority - 1 ∈ Set.Icc 0 1
  rw [Set.mem_Icc, sub_nonneg, sub_le_iff_le_add, one_le_div, div_le_iff₀] <;> grind

theorem up_fermi_pow (i : ℕ) : up_fermi i ^ 3 = up_filling i := by
  unfold up_fermi
  --> ⊢ (if 0 < up_filling i then rexp (log (up_filling i) / 3) else 0) ^ 3 = up_filling i
  split_ifs with h
  --> h : 0 < up_filling i  ⊢ rexp (log (up_filling i) / 3) ^ 3 = up_filling i
  · rw [← exp_nat_mul, Nat.cast_ofNat, mul_div_cancel₀ _ three_ne_zero, exp_log h]
  --> h : ¬0 < up_filling i  ⊢ 0 ^ 3 = up_filling i
  · linarith [(up_filling_mem i).1]

/-- Sea number `i`. -/
noncomputable def fermi (i : ℕ) : Fermi :=
  have h : 0 ≤ up_fermi i := by unfold up_fermi; /-> ⊢ 0 ≤ if 0 < up_filling i then rexp (log (up_filling i) / 3) else 0 -/ positivity
  ⟨up_fermi i, h,
    (pow_le_one_iff_of_nonneg h three_ne_zero).1 ((up_fermi_pow i).trans_le (up_filling_mem i).2)⟩

/-- The sea that dipole number `c / 2` kicks with `J (c % 2)`. -/
noncomputable abbrev seaOf (c : ℕ) : Fermi := fermi (up_sea_of c)

/-- The seas that dipole number `a` sees. The spins are numbered like the dipoles of shell 0. -/
noncomputable abbrev seasOf (a s : ℕ) : Fermi := seaOf (2 * a + s)

theorem up_fermi_eq (i : ℕ) : up_fermi i = fermi i := rfl

theorem up_filling_eq (i : ℕ) : up_filling i = (fermi i : ℝ) ^ 3 := (up_fermi_pow i).symm

theorem fermi_zero : (fermi 0 : ℝ) = 1 := by simp [← up_fermi_eq, up_fermi, up_filling]

/-- The seas are equal, or unequal, or one of them is empty. -/
theorem spin_cases :
    up_seas = 1 ∧ up_spins = 1 ∧ up_spin_pairs = 2 ∧ fermi 1 = fermi 0 ∨
    up_seas = 2 ∧ up_spins = 2 ∧ up_spin_pairs = 4 ∧ (0 : ℝ) < fermi 1 ∨
    up_seas = 2 ∧ up_spins = 1 ∧ up_spin_pairs = 1 ∧ (fermi 1 : ℝ) = 0 := by
  obtain ⟨half, one⟩ := up_majority_mem
  --> half : 1 / 2 ≤ up_majority;  one : up_majority ≤ 1
  simp only [up_spin_pairs, up_spins, up_seas, fermi, Fermi.mk.injEq, up_fermi, up_filling]
  obtain half | half := half.eq_or_lt'
  --> half : up_majority = 1 / 2  ⊢ (long)
  · norm_num [half]
  --> half : 1 / 2 < up_majority  ⊢ (long)
  obtain one | one := one.eq_or_lt
  --> one : up_majority = 1  ⊢ (long)
  · norm_num [one]
  --> one : up_majority < 1  ⊢ (long)
  simp [half.ne', one.ne, one_lt_one_div (by linarith) one, exp_pos, -one_div]

/-- Proves a statement about the numbering in each of those cases, from the given hypotheses. -/
macro "by_spins" h:(ppSpace colGt term:max)* : tactic => `(tactic| (
  revert $h*
  obtain ⟨seas, spins, pairs, -⟩ | ⟨seas, spins, pairs, -⟩ | ⟨seas, spins, pairs, -⟩ := spin_cases
  all_goals
    simp only [up_dipoles, up_first, up_second, up_sea_of, seas, spins, pairs] <;> lia))

theorem up_spins_pos : 0 < up_spins := by by_spins

theorem up_spin_pairs_ne_zero : up_spin_pairs ≠ 0 := by by_spins

theorem up_majority_pos : 0 < up_majority := one_half_pos.trans_le up_majority_mem.1

theorem up_spin_share_pos : 0 < up_spin_share :=
  mul_pos (div_pos two_pos (Nat.cast_pos.2 (by by_spins))) up_majority_pos

theorem up_sea_of_lt (c : ℕ) : up_sea_of c < up_seas := by by_spins

/-- The seas that have dipoles aren't empty. -/
theorem fermi_pos (h : s < up_spins) : (0 : ℝ) < fermi s := by
  have := fermi_zero
  --> this : ↑(fermi 0) = 1
  obtain rfl | rfl : s = 0 ∨ s = 1 := by by_spins h
  --> ⊢ 0 < ↑(fermi 0)
  · linarith
  --> ⊢ 0 < ↑(fermi 1)
  obtain ⟨-, _, -⟩ | ⟨-, -, -, h⟩ | ⟨-, _, -⟩ := spin_cases <;> first | exact h | omega

/-- A sea that has no dipoles is empty. -/
theorem seaOf_eq_zero (h : ¬up_sea_of p < up_spins) : (seaOf p : ℝ) = 0 := by
  obtain ⟨e, _⟩ : up_sea_of p = 1 ∧ up_spin_pairs = 1 := by by_spins h
  obtain ⟨-, -, _, -⟩ | ⟨-, -, _, -⟩ | ⟨-, -, -, h⟩ := spin_cases <;> first | omega | rwa [seaOf, e]

theorem seasOf_eq_one (h : up_seas = 1) (a s : ℕ) : seasOf a s = .one :=
  Fermi.ext (by rw [seasOf, seaOf, up_sea_of, h, Nat.mod_one, fermi_zero])

theorem seasOf_zero (h : s < up_spins) : seasOf s 0 = fermi s := congrArg fermi (by by_spins h)

theorem up_sea_of_own_lt (a : ℕ) : up_sea_of (2 * a) < up_spins := by by_spins

/-- Every dipole sees both seas. -/
theorem sum_seasOf (ha : a < up_spins) (F : Fermi → ℝ)
    (empty : ∀ k : Fermi, (k : ℝ) = 0 → F k = 0) :
    ∑ s ∈ range 2, F (seasOf a s) = 2 / up_seas * ∑ c ∈ range up_spins, F (fermi c) := by
  obtain rfl | rfl : a = 0 ∨ a = 1 := by by_spins ha
  --> ⊢ ∑ s ∈ range 2, F (seasOf 0 s) = 2 / ↑up_seas * ∑ c ∈ range up_spins, F (fermi c)
  all_goals
    obtain h | h | h := spin_cases <;>
      simp [h, sum_range_succ, seasOf, seaOf, up_sea_of, empty] <;> ring

/-! ### Means over the electrons -/

/-- The mean over all electrons of a function of the seas that they see. Like a density matrix, `F`
must already have the density of their own sea as a factor. -/
noncomputable def spinMean (F : (ℕ → Fermi) → ℂ) : ℂ :=
  up_spin_share * ∑ a ∈ range up_spins, F (seasOf a)

section Mean

variable {F : (ℕ → Fermi) → ℂ}

theorem mul_spinMean (c : ℂ) : c * spinMean F = spinMean (c * F ·) := by
  rw [spinMean, mul_left_comm, mul_sum, spinMean]

theorem sum_spinMean {ι : Type} (s : Finset ι) (F : ι → (ℕ → Fermi) → ℂ) :
    ∑ i ∈ s, spinMean (F i) = spinMean (∑ i ∈ s, F i ·) := by
  rw [spinMean, sum_comm, mul_sum]; /-> ⊢ ∑ i ∈ s, spinMean (F i) = ∑ i ∈ s, ↑up_spin_share * ∑ x ∈ range up_spins, F i (seasOf x) -/ rfl

theorem re_spinMean :
    (spinMean F).re = up_spin_share * ∑ a ∈ range up_spins, (F (seasOf a)).re := by
  rw [spinMean, Complex.re_ofReal_mul, Complex.re_sum]

/-- The shares of the spins add up to 1. -/
theorem norm_spinMean_le {M : ℝ} (h : ∀ a < up_spins, ‖F (seasOf a)‖ ≤ (seasOf a 0 : ℝ) ^ 3 * M) :
    ‖spinMean F‖ ≤ M := by
  refine (norm_mul_le_of_le (Complex.norm_of_nonneg up_spin_share_pos.le).le
    (norm_sum_le_of_le _
      fun a ha => seasOf_zero (mem_range.1 ha) ▸ h a (mem_range.1 ha))).trans_eq ?_
  --> ⊢ up_spin_share * ∑ b ∈ range up_spins, ↑(fermi b) ^ 3 * M = M
  have := up_majority_pos
  --> this : 0 < up_majority
  simp only [← up_filling_eq, up_spin_share, up_spins, up_seas]
  --> ⊢ 2 / ↑(if up_majority = 1 / 2 then 1 else 2) * up_majority * ∑ b ∈ range (if up_majority = 1 then 1 else if up_majority = 1 / 2 then 1 else 2), up_filling b * M = M
  split_ifs <;> simp_all [sum_range_succ, up_filling]
  --> h✝¹ : ¬up_majority = 2⁻¹;  h✝ : ¬up_majority = 1  ⊢ up_majority * (M + (up_majority⁻¹ - 1) * M) = M
  field

end Mean

/-! ### Pairs of spins -/

/-- The numerics' test for the relative spin of two dipoles. -/
theorem relativeSpin_of_eq (lt : τ < 2) (h : up_sea_of (2 * b + τ) = up_sea_of (2 * a)) :
    RelativeSpin (seasOf a) (seasOf b) τ := by
  interval_cases τ <;>
    exact ⟨by decide, congrArg fermi (by by_spins h), congrArg fermi (by by_spins h)⟩

/-- The pair of spins `p`, in the other order. -/
noncomputable def swapPair (p : ℕ) : ℕ := 2 * up_sea_of p + p % 2

theorem sum_swapPair {M : Type} [AddCommMonoid M] (F : ℕ → M) :
    ∑ p ∈ range up_spin_pairs, F (swapPair p) = ∑ p ∈ range up_spin_pairs, F p := by
  apply sum_nbij' swapPair swapPair <;> simp only [mem_range, swapPair, implies_true] <;> by_spins

theorem swapPair_mod (p : ℕ) : swapPair p % 2 = p % 2 := by rw [swapPair]; /-> ⊢ (2 * up_sea_of p + p % 2) % 2 = p % 2 -/ omega

theorem swapPair_div (p : ℕ) : swapPair p / 2 = up_sea_of p := by rw [swapPair]; /-> ⊢ (2 * up_sea_of p + p % 2) / 2 = up_sea_of p -/ omega

theorem seasOf_add (t σ : ℕ) : seasOf (t * up_spins + σ) = seasOf σ :=
  funext fun _ => congrArg fermi (by by_spins)

theorem seasOf_first (t p : ℕ) : seasOf (up_first t p) = seasOf (p / 2) := seasOf_add ..

theorem seasOf_second (t p : ℕ) : seasOf (up_second t p) = seasOf (up_sea_of p) := seasOf_add ..

section Pair

variable (hp : p < up_spin_pairs) (t u : ℕ)
include hp

theorem spins_lt : p / 2 < up_spins ∧ up_sea_of p < up_spins := by by_spins hp

theorem relativeSpin_pair : RelativeSpin (seasOf (p / 2)) (seasOf (up_sea_of p)) (p % 2) :=
  relativeSpin_of_eq (by omega) (by by_spins hp)

/-- The two dipoles of a pair have its relative spin, and are in the right shells. -/
theorem pair_spec :
    RelativeSpin (seasOf (up_first t p)) (seasOf (up_second u p)) (p % 2) ∧
    up_first t p / up_spins = t ∧ up_second u p / up_spins = u := by
  rw [seasOf_first, seasOf_second]
  --> ⊢ RelativeSpin (seasOf (p / 2)) (seasOf (up_sea_of p)) (p % 2) ∧ …
  exact ⟨relativeSpin_pair hp, by by_spins hp⟩

theorem up_first_swapPair :
    up_first t (swapPair p) = up_second t p ∧ up_second t (swapPair p) = up_first t p := by
  unfold swapPair; /-> ⊢ up_first t (2 * up_sea_of p + p % 2) = up_second t p ∧ up_second t (2 * up_sea_of p + p % 2) = up_first t p -/ by_spins hp

end Pair

/-- Going through two spins, and the relative spins that they can have, gives each pair once. -/
theorem sum_two_spins {M : Type} [AddCommMonoid M] (F : ℕ → ℕ → ℕ → M) (t u : ℕ) :
    (∑ k ∈ range (up_spins * up_spins),
        letI a := t * up_spins + k / up_spins % up_spins; letI b := u * up_spins + k % up_spins
        ∑ τ ∈ range 2 with up_sea_of (2 * b + τ) = up_sea_of (2 * a), F a b τ) =
      ∑ p ∈ range up_spin_pairs, F (up_first t p) (up_second u p) (p % 2) := by
  obtain ⟨seas, spins, pairs, -⟩ | ⟨seas, spins, pairs, -⟩ | ⟨seas, spins, pairs, -⟩ := spin_cases
  --> seas : up_seas = 1;  spins : up_spins = 1;  pairs : up_spin_pairs = 2
  all_goals
    simp (disch := omega) only [up_first, up_second, up_sea_of, seas, spins, pairs, sum_filter,
      Nat.reduceMul, sum_range_succ, ite_eq_left, ite_eq_right]
    simp [add_right_comm]

theorem lt_up_dipoles : a < up_dipoles ↔ a / up_spins < up_shells :=
  (Nat.div_lt_iff_lt_mul up_spins_pos).symm

/-- The dipole of shell `t` that has the spin `s`. -/
theorem dipole_spec {t : ℕ} (hs : s < up_spins) :
    (t * up_spins + s) / up_spins = t ∧ (t < up_shells → t * up_spins + s < up_dipoles) := by
  by_spins hs

/-- The pairs of spins leave out only the dipoles of an empty sea. -/
theorem sum_spin_pairs {M : Type} [AddCommMonoid M] (F : ℕ → ℕ → M)
    (empty : ∀ a, (seasOf a 1 : ℝ) = 0 → F a 1 = 0) :
    ∑ p ∈ range up_spin_pairs, F (p / 2) (p % 2) = ∑ a ∈ range up_spins, (F a 0 + F a 1) := by
  specialize empty 0
  --> empty : ↑(seasOf 0 1) = 0 → F 0 1 = 0
  obtain h | h | h := spin_cases <;> simp_all [sum_range_succ, add_assoc, seasOf, seaOf, up_sea_of]

/-- The sum over the pairs stands for one over two independent spins, in which equal seas count
twice. -/
theorem sum_all_spins (F : ℕ → ℕ → ℕ → ℂ) (t u : ℕ) :
    letI spins := range (up_spin_pairs / up_spins)
    ∑ p ∈ range up_spin_pairs, F (up_first t p) (up_second u p) (p % 2) =
      (up_seas / 2 : ℝ) * ∑ σ ∈ spins, ∑ σ' ∈ spins,
        F (t * up_spins + σ % up_spins) (u * up_spins + σ' % up_spins) ((σ + σ') % 2) := by
  obtain h | h | h := spin_cases <;>
    simp [h, sum_range_succ, up_first, up_second, up_sea_of] <;> ring

theorem sum_first_mul_second (w : ℕ → ℝ) (t u : ℕ) :
    ∑ p ∈ range up_spin_pairs, w (up_first t p) * w (up_second u p) =
      2 / up_seas * ((∑ σ ∈ range up_spins, w (t * up_spins + σ)) *
        ∑ σ ∈ range up_spins, w (u * up_spins + σ)) := by
  obtain h | h | h := spin_cases <;>
    simp [h, sum_range_succ, up_first, up_second, up_sea_of] <;> ring

/-! ### Spin up and spin down -/

/-- The Fermi momenta `K` are those of the certificate, in either order. -/
def AreSeas (K : Bool → ℝ) : Prop := ∃ σ, K σ = fermi 0 ∧ K (!σ) = fermi 1

/-- Let `F K σ` be an energy of the electrons of spin `σ`, which doesn't depend on what we call up.
Then we need it only for the spins that have a number. -/
theorem AreSeas.sum_eq {K : Bool → ℝ} (h : AreSeas K) (F : (Bool → ℝ) → Bool → ℝ)
    (flip : ∀ K, F K false = F (K !·) true) (empty : ∀ K, K true = 0 → F K true = 0) :
    up_majority * ∑ σ, F K σ =
      up_spin_share * ∑ a ∈ range up_spins, F (upAndDown (seasOf a)) true := by
  let G (own other : ℝ) := F (cond · own other) true
  have e (K σ) : F K σ = G (K σ) (K !σ) := by
    cases σ
    --> ⊢ F K false = G (K false) (K !false)
    on_goal 1 => rw [flip]
    --> ⊢ F (fun x => K !x) true = G (K false) (K !false)
    all_goals exact congrArg (F · true) (funext (Bool.rec rfl rfl))
  have none (other) : G 0 other = 0 := empty _ rfl
  clear_value G
  obtain ⟨σ, own, other⟩ := h
  --> σ : Bool;  own : K σ = ↑(fermi 0);  other : (K !σ) = ↑(fermi 1)
  rw [show ∑ τ, F K τ = F K σ + F K !σ by cases σ <;> simp [add_comm]]
  --> ⊢ up_majority * (F K σ + F K !σ) = up_spin_share * ∑ a ∈ range up_spins, F (upAndDown (seasOf a)) true
  obtain h | h | h := spin_cases <;> simp [e, own, other, up_spin_share, sum_range_succ, upAndDown,
    seasOf, seaOf, up_sea_of, h, none]
  --> h : up_seas = 1 ∧ up_spins = 1 ∧ up_spin_pairs = 2 ∧ fermi 1 = fermi 0
  --> ⊢ up_majority * (G ↑(fermi 0) ↑(fermi 0) + G ↑(fermi 0) ↑(fermi 0)) = 2 * up_majority * G ↑(fermi 0) ↑(fermi 0)
  ring

/-- `AreSeas.sum_eq`, for an energy of two electrons. -/
theorem AreSeas.sum_pairs_eq {K : Bool → ℝ} (h : AreSeas K) (F : (Bool → ℝ) → Bool → Bool → ℝ)
    (flip : ∀ K τ, F K false τ = F (K !·) true !τ)
    (empty : ∀ K τ, K true = 0 ∨ K τ = 0 → F K true τ = 0) :
    up_majority * ∑ σ, ∑ τ, F K σ τ = up_spin_share *
      ∑ p ∈ range up_spin_pairs, F (upAndDown (seasOf (p / 2))) true (p % 2 = 0) := by
  rw [h.sum_eq (∑ τ, F · · τ) (by simp [flip, add_comm]) (by simp +contextual [empty]),
    sum_spin_pairs (fun a τ => F (upAndDown (seasOf a)) true (τ = 0)) fun _ h => empty _ _ (.inr h)]
  --> ⊢ up_spin_share * ∑ a ∈ range up_spins, ∑ τ, F (upAndDown (seasOf a)) true τ = up_spin_share * ∑ a ∈ range up_spins, (F (upAndDown (seasOf a)) true (decide (0 = 0)) + F (upAndDown (seasOf a)) true (decide (1 = 0)))
  simp

/-! ### The correlation of two dipoles -/

/-- The connected density matrix, summed over the pairs of spins. -/
noncomputable def connected (J : ℕ → Space → ℝ) (A B : Dipole) : ℂ :=
  ∑ p ∈ range up_spin_pairs, spinConnected (seasOf (p / 2)) J (p % 2) A B

variable {J : ℕ → Space → ℝ} (g : RigidMotion) (A B : Dipole) (hJ : ∀ s < 3, Growth.IsCentral (J s))
include hJ

theorem connected_symm : connected J A B = connected J B A := by
  refine .trans (Finset.sum_congr rfl fun p hp => ?_) (sum_swapPair _)
  --> p : ℕ;  hp : p ∈ range up_spin_pairs
  --> ⊢ spinConnected (seasOf (p / 2)) J (p % 2) A B = spinConnected (seasOf (swapPair p / 2)) J (swapPair p % 2) B A
  rw [swapPair_div, swapPair_mod]
  --> ⊢ spinConnected (seasOf (p / 2)) J (p % 2) A B = spinConnected (seasOf (up_sea_of p)) J (p % 2) B A
  exact (Growth.spinConnected_symm A B hJ (relativeSpin_pair (Finset.mem_range.1 hp))).1

theorem connected_invariant : connected J (g A.1, g A.2) (g B.1, g B.2) = connected J A B :=
  Finset.sum_congr rfl fun _ _ => (Growth.spinConnected_invariant g A B hJ (by omega)).1

end Jellium.TwoSided

end Jellium.Upper.TwoSided.Numbering

section Jellium.Upper.TwoSided.Radial

/-!
# The radial functions of the state are finite Laguerre series

Such a series is a polynomial in `r²` times a Gaussian. Laguerre functions are eigenfunctions of the
Fourier transform, so its transform is again one (`Radial.hat_eval`). At complex points it has a
Gaussian envelope (`Radial.norm_ofSq_le`). Last we read `Series.py`.
-/

open Real Finset Numerics Jellium.Math
open scoped Shortcuts ComplexConjugate RealInnerProductSpace

namespace Jellium.TwoSided

/-- A real Laguerre series. -/
structure Radial where
  size : ℕ
  width : ℝ
  coeff : ℕ → ℝ

/-- The assertion of `Series.py`. -/
def SeriesChecks : Prop := 3 < up_series_count ∧ ∀ s < up_series_count, 0 < up_series_width s

/-- The square of the complex vector `x + i y`. -/
theorem isSquareOf_vector (x y : Space) :
    IsSquareOf (∑ i, (x i + y i * Complex.I) ^ 2) ‖x‖ ‖y‖ := …  -- left out, as it's much like another proof

namespace Radial

variable (F : Radial)

/-- The series as an entire function of the squared length. -/
noncomputable def ofSq (t : ℂ) : ℂ :=
  ∑ n ∈ range F.size, F.coeff n * laguerreFun n (t / F.width ^ 2)

/-- The series as a function on space. -/
noncomputable def eval (r : Space) : ℝ := (F.ofSq (‖r‖ ^ 2)).re

/-- The Fourier transform of the series. -/
noncomputable def dual : Radial :=
  ⟨F.size, F.width⁻¹, fun n => √(2 * π * F.width ^ 2) ^ 3 * (-1) ^ n * F.coeff n⟩

/-- The height of the Gaussian envelope with the slope `l`. -/
noncomputable def height (l : ℝ) : ℝ :=
  (∑ n ∈ range F.size, |F.coeff n| / ((1 - l) / (1 + l)) ^ n) *
    exp (-1.5 * log (1 - (1 - l) / (1 + l)))

@[fun_prop]
theorem differentiable_ofSq : Differentiable ℂ F.ofSq := by unfold ofSq; fun_prop

@[fun_prop]
theorem continuous_ofSq : Continuous F.ofSq := F.differentiable_ofSq.continuous

@[fun_prop]
theorem continuous_eval : Continuous F.eval := by unfold eval; /-> ⊢ Continuous fun r => (F.ofSq (↑‖r‖ ^ 2)).re -/ fun_prop

theorem conj_ofSq (t : ℂ) : conj (F.ofSq t) = F.ofSq (conj t) := by simp [ofSq, conj_laguerreFun]

theorem ofReal_eval (r : Space) : F.eval r = F.ofSq (‖r‖ ^ 2) :=
  Complex.conj_eq_iff_re.1 (by simp [conj_ofSq])

theorem eval_congr {x y : Space} (h : ‖x‖ = ‖y‖) : F.eval x = F.eval y := by rw [eval, h, eval]

/-- The Gaussian envelope of a Laguerre series at complex points. -/
theorem norm_ofSq_le {t : ℂ} {x y l : ℝ} (h : IsSquareOf t x y) (hl : l ∈ Set.Ioo 0 1) :
    ‖F.ofSq t‖ ≤ F.height l * exp ((y ^ 2 / l - l * x ^ 2) / (2 * F.width ^ 2)) := …  -- left out, as it's much like another proof

theorem abs_eval_le {l : ℝ} (hl : l ∈ Set.Ioo 0 1) (r : Space) :
    |F.eval r| ≤ F.height l * gaussian (l / (2 * F.width ^ 2)) r := …  -- left out, as it's much like another proof

theorem height_dual (l : ℝ) : F.dual.height l = √(2 * π * F.width ^ 2) ^ 3 * F.height l := by
  simp only [height, dual, abs_mul, abs_pow, abs_neg, abs_one, one_pow, one_mul,
    abs_of_nonneg (sqrt_nonneg _), mul_div_assoc, ← mul_sum, mul_assoc]

variable {F}

theorem isSchwartz (h : 0 < F.width) : IsSchwartz (F.eval ·) := by
  simp only [ofReal_eval]; exact .sum fun n _ => (isSchwartz_laguerreFun h n).const_mul _

/-- The Fourier transform of a Laguerre series is again one. -/
theorem hat_eval (h : 0 < F.width) (k : Space) : hat (F.eval ·) k = F.dual.eval k := …  -- left out, as it's much like another proof

end Radial

/-- Series number `s` of the certificate. -/
noncomputable def series (s : ℕ) : Radial :=
  ⟨up_series_size s, up_series_width s, up_series_coeff s⟩

/-- The complex function whose two parts are the series `s` and `s + 1`. -/
noncomputable def complexSeries (s : ℕ) (x : Space) : ℂ :=
  (series s).eval x + Complex.I * (series (s + 1)).eval x

theorem up_series_height_eq (s : ℕ) : up_series_height s = (series s).height := rfl

/-- The checker sums a series by the recurrence of the Laguerre functions. -/
theorem up_series_from_eq (N s : ℕ) (c t : ℝ) :
    up_series_from N s 0 c t 0 (exp (-t / 2)) =
      ∑ n ∈ range N, c ^ n * up_series_coeff s n * laguerreFun n t := by
  suffices ∀ (n : ℕ) (a b : ℝ), b = laguerreFun n t →
      ((2 * n + 3 / 2 - t) * b - (n + 1 / 2) * a) / (n + 1) = laguerreFun (n + 1) t →
      up_series_from N s n c t a b =
        ∑ i ∈ range N, c ^ i * up_series_coeff s (n + i) * laguerreFun (n + i) t by
    --> this : ∀ (n : ℕ) (a b : ℝ), ↑b = laguerreFun n ↑t → ((2 * ↑n + 3 / 2 - ↑t) * ↑b - (↑n + 1 / 2) * ↑a) / (↑n + 1) = laguerreFun (n + 1) ↑t → ↑(up_series_from N s n c t a b) = ∑ i ∈ range N, ↑c ^ i * ↑(up_series_coeff s (n + i)) * laguerreFun (n + i) ↑t
    simpa only [zero_add] using
      this 0 0 (exp (-t / 2)) (by simp [laguerreFun]) (by simp [laguerreFun])
  induction N with
  --> ⊢ ∀ (n : ℕ) (a b : ℝ), ↑b = laguerreFun n ↑t → … → ↑(up_series_from 0 s n c t a b) = ∑ i ∈ range 0, …
  | zero => simp [up_series_from]
  | succ N ih =>
    --> ih : ∀ (n : ℕ) (a b : ℝ), ↑b = laguerreFun n ↑t → ((2 * ↑n + 3 / 2 - ↑t) * ↑b - (↑n + 1 / 2) * ↑a) / (↑n + 1) = laguerreFun (n + 1) ↑t → ↑(up_series_from N s n c t a b) = ∑ i ∈ range N, ↑c ^ i * ↑(up_series_coeff s (n + i)) * laguerreFun (n + i) ↑t
    --> ⊢ ∀ (n : ℕ) (a b : ℝ), ↑b = laguerreFun n ↑t → … → ↑(up_series_from (N + 1) s n c t a b) = ∑ i ∈ range (N + 1), …
    intro n a b h h'
    --> n : ℕ;  a b : ℝ;  h : ↑b = laguerreFun n ↑t
    --> h' : ((2 * ↑n + 3 / 2 - ↑t) * ↑b - (↑n + 1 / 2) * ↑a) / (↑n + 1) = laguerreFun (n + 1) ↑t
    rw [up_series_from, ite_eq_right N.succ_ne_zero, Complex.ofReal_add, Complex.ofReal_mul c,
      Nat.add_sub_cancel,
      ih _ _ _ (by rw [← h']; norm_num) (by rw [laguerreFun, ← h', ← h]; norm_num; /-> ⊢ ((2 * (↑n + 1) + 3 / 2 - ↑t) * (((2 * ↑n + 3 / 2 - ↑t) * ↑b - (↑n + 1 / 2) * ↑a) / (↑n + 1)) - (↑n + 1 + 1 / 2) * ↑b) / (↑n + 1 + 1) = ((2 * ↑n + 7 / 2 - ↑t) * (((2 * ↑n + 3 / 2 - ↑t) * ↑b - (↑n + 1 / 2) * ↑a) / (↑n + 1)) - (↑n + 3 / 2) * ↑b) / (↑n + 2) -/ ring),
      sum_range_succ', add_comm, mul_sum]
    --> ⊢ ∑ i ∈ range N, ↑c * (↑c ^ i * ↑(up_series_coeff s (n + 1 + i)) * laguerreFun (n + 1 + i) ↑t) + ↑(up_series_coeff s n * b) = ∑ k ∈ range N, ↑c ^ (k + 1) * ↑(up_series_coeff s (n + (k + 1))) * laguerreFun (n + (k + 1)) ↑t + ↑c ^ 0 * ↑(up_series_coeff s (n + 0)) * laguerreFun (n + 0) ↑t
    simp [h, pow_succ', mul_assoc, add_assoc, add_comm 1]

/-- The checker evaluates the series and their transforms. -/
theorem up_series_eq_ofSq (s : ℕ) (t : ℝ) :
    up_series s t = (series s).ofSq t ∧ up_series_hat s t = (series s).dual.ofSq t := by
  simp only [up_series, up_series_hat, Complex.ofReal_mul, up_series_from_eq, mul_sum]
  --> ⊢ ∑ n ∈ range (up_series_size s), ↑1 ^ n * ↑(up_series_coeff s n) * laguerreFun n ↑(t / up_series_width s ^ 2) = (series s).ofSq ↑t ∧ ∑ i ∈ range (up_series_size s), ↑(up_series_volume s) * (↑(-1) ^ i * ↑(up_series_coeff s i) * laguerreFun i (↑t * ↑(up_series_width s ^ 2))) = (series s).dual.ofSq ↑t
  constructor <;>
    exact sum_congr rfl fun n _ => by simp [series, Radial.dual, up_series_volume, mul_assoc]

theorem up_series_eq (s : ℕ) (r : Space) :
    up_series s (‖r‖ ^ 2) = (series s).eval r ∧
    up_series_hat s (‖r‖ ^ 2) = (series s).dual.eval r := by
  simp only [Radial.eval, ← Complex.ofReal_pow, ← (up_series_eq_ofSq s _).1,
    ← (up_series_eq_ofSq s _).2, Complex.ofReal_re, and_self]

/-- A Laguerre series has a Gaussian envelope in every tube. -/
theorem Radial.tube (F : Radial) {κ l : ℝ} (hκ : 0 < κ) (hl : l ∈ Set.Ioo 0 1) :
    Tube κ (F.height l * exp (κ ^ 2 / l / (2 * F.width ^ 2)) * gaussian (l / (2 * F.width ^ 2)) ·)
      (F.eval ·) := by
  convert tube_of_entire (G := fun p => F.ofSq (∑ i, p i ^ 2)) hκ
    (F.differentiable_ofSq.comp (by fun_prop)) fun p hp => ?_ using 2
  --> x✝ : Space  ⊢ ↑(F.eval x✝) = F.ofSq (∑ i, ofSpace x✝ i ^ 2)
  · rw [F.ofReal_eval, ← Complex.ofReal_pow, EuclideanSpace.real_norm_sq_eq]; push_cast; /-> ⊢ F.ofSq (∑ x, ↑(x✝.ofLp x) ^ 2) = F.ofSq (∑ i, ofSpace x✝ i ^ 2) -/ rfl
  --> p : ComplexPoint;  hp : ‖p.im‖ ≤ κ
  --> ⊢ ‖F.ofSq (∑ i, p i ^ 2)‖ ≤ … * gaussian (l / (2 * F.width ^ 2)) p.re
  have b := F.norm_ofSq_le (t := ∑ i, p i ^ 2) (x := ‖p.re‖) (y := ‖p.im‖) (by
    --> ⊢ IsSquareOf (∑ i, p i ^ 2) ‖p.re‖ ‖p.im‖
    simpa only [ComplexPoint.re, ComplexPoint.im, Complex.re_add_im] using
      isSquareOf_vector p.re p.im) hl
  --> b : ‖F.ofSq (∑ i, p i ^ 2)‖ ≤ F.height l * rexp ((‖p.im‖ ^ 2 / l - l * ‖p.re‖ ^ 2) / (2 * F.width ^ 2))
  rw [mul_assoc, gaussian, ← exp_add]
  --> ⊢ ‖F.ofSq (∑ i, p i ^ 2)‖ ≤ F.height l * rexp (κ ^ 2 / l / (2 * F.width ^ 2) + -(l / (2 * F.width ^ 2)) * ‖p.re‖ ^ 2)
  have := hl.1
  --> this : 0 < l
  refine b.trans (mul_le_mul_of_nonneg_left (exp_le_exp.2 ?_)
    (nonneg_of_mul_nonneg_left ((norm_nonneg _).trans b) (exp_pos _)))
  --> ⊢ (‖p.im‖ ^ 2 / l - l * ‖p.re‖ ^ 2) / (2 * F.width ^ 2) ≤ κ ^ 2 / l / (2 * F.width ^ 2) + …
  linear_combination pow_le_pow_left₀ (norm_nonneg _) hp 2 / l / (2 * F.width ^ 2)

end Jellium.TwoSided

end Jellium.Upper.TwoSided.Radial

section Jellium.Upper.Growth.Extension

/-!
# Laguerre series at complex points

A Laguerre series is entire in the squared length, so it extends to complex points, where it is
still the integral of its Fourier transform. If that is positive, the series is the covariance of a
random field. Only the imaginary part of this field can make the average of a phase exceed 1.

The main statements are `Radial.continues` and `Radial.logDamping_le_div`.
-/

open MeasureTheory Finset Real Filter Topology Jellium.Math Jellium.Growth Jellium.TwoSided
open Complex (I)
open scoped Shortcuts ComplexConjugate RealInnerProductSpace

namespace Jellium.Growth

/-- The damping by a single wave. The dipoles have any weights `w` and `w'`. -/
theorem logDamping_cos_le {w w' : ℝ} (hw : 0 < w) (hw' : 0 < w') (h : w + w' = 1) (k : Space)
    (A B : ComplexEnds) :
    let g (p : ComplexPoint) := cosh (2 * ⟪k, p.im⟫) - 1
    (logDamping (fun p => .cos ((ofSpace k).dot p)) A B).re ≤
      (g A.1 + g A.2) / (2 * w) + (g B.1 + g B.2) / (2 * w') := by
  intro g
  -- Cauchy–Schwarz, with the weights of the dipoles.
  --> g : ComplexPoint → ℝ
  --> ⊢ (logDamping (fun p => Complex.cos ((ofSpace k).dot p)) A B).re ≤ (g A.1 + g A.2) / (2 * w) + (g B.1 + g B.2) / (2 * w')
  have key (a b c d : ℂ) :
      -((a - b + c - d) ^ 2).re ≤ 2 * ((a.im ^ 2 + b.im ^ 2) / w + (c.im ^ 2 + d.im ^ 2) / w') := by
    have := sq_sum_div_le_sum_sq_div univ ![a.im, -b.im, c.im, -d.im] (g := ![w, w, w', w'])
      (by simp [Fin.forall_fin_succ, hw, hw'])
    --> this : (∑ i, ![a.im, -b.im, c.im, -d.im] i) ^ 2 / ∑ i, ![w, w, w', w'] i ≤ ∑ i, ![a.im, -b.im, c.im, -d.im] i ^ 2 / ![w, w, w', w'] i
    simp only [Fin.sum_univ_four, Matrix.cons_val, show w + w + w' + w' = 2 by linarith] at this
    --> this : (a.im + -b.im + c.im + -d.im) ^ 2 / 2 ≤ a.im ^ 2 / w + (-b.im) ^ 2 / w + c.im ^ 2 / w' + (-d.im) ^ 2 / w'
    rw [sq, Complex.mul_re, Complex.sub_im, Complex.add_im, Complex.sub_im]
    --> ⊢ -((a - b + c - d).re * (a - b + c - d).re - (a.im - b.im + c.im - d.im) * (a.im - b.im + c.im - d.im)) ≤ …
    linear_combination 2 * this + sq_nonneg (a - b + c - d).re
  let C (p : ComplexPoint) := Complex.cos ((ofSpace k).dot p)
  let S (p : ComplexPoint) := Complex.sin ((ofSpace k).dot p)
  have hg (p) : g p = 2 * ((C p).im ^ 2 + (S p).im ^ 2) := by
    simp only [g, C, S, ComplexPoint.ofSpace_dot, Complex.cos_add_mul_I, Complex.sin_add_mul_I,
      cosh_two_mul]
    --> ⊢ cosh ⟪k, p.im⟫ ^ 2 + sinh ⟪k, p.im⟫ ^ 2 - 1 = 2 * ((Complex.cos ↑⟪k, p.re⟫ * Complex.cosh ↑⟪k, p.im⟫ - Complex.sin ↑⟪k, p.re⟫ * Complex.sinh ↑⟪k, p.im⟫ * I).im ^ 2 + (Complex.sin ↑⟪k, p.re⟫ * Complex.cosh ↑⟪k, p.im⟫ + Complex.cos ↑⟪k, p.re⟫ * Complex.sinh ↑⟪k, p.im⟫ * I).im ^ 2)
    simp [Complex.sin_ofReal_re, Complex.cos_ofReal_re, Complex.sinh_ofReal_re, mul_pow, sin_sq,
      cosh_sq]
    --> ⊢ sinh ⟪k, p.im⟫ ^ 2 + 1 + sinh ⟪k, p.im⟫ ^ 2 - 1 = 2 * ((1 - cos ⟪k, p.re⟫ ^ 2) * sinh ⟪k, p.im⟫ ^ 2 + cos ⟪k, p.re⟫ ^ 2 * sinh ⟪k, p.im⟫ ^ 2)
    ring
  have hC (p q) : C (p - q) = C p * C q + S p * S q := by
    simp only [C, S, ComplexPoint.dot, Pi.sub_apply, mul_sub, sum_sub_distrib, Complex.cos_sub]
  -- The wave is a cosine and a sine with independent amplitudes, so the variance is a sum of two
  -- squares.
  have e : logDamping C A B =
      -((C A.1 - C A.2 + C B.1 - C B.2) ^ 2 + (S A.1 - S A.2 + S B.1 - S B.2) ^ 2) / 2 := by
    simp only [logDamping, complexNoise, hC]; grobner
  rw [e, Complex.div_ofNat_re, Complex.neg_re, Complex.add_re, hg, hg, hg, hg]
  --> ⊢ -(((C A.1 - C A.2 + C B.1 - C B.2) ^ 2).re + ((S A.1 - S A.2 + S B.1 - S B.2) ^ 2).re) / 2 ≤ (2 * ((C A.1).im ^ 2 + (S A.1).im ^ 2) + 2 * ((C A.2).im ^ 2 + (S A.2).im ^ 2)) / (2 * w) + (2 * ((C B.1).im ^ 2 + (S B.1).im ^ 2) + 2 * ((C B.2).im ^ 2 + (S B.2).im ^ 2)) / (2 * w')
  linear_combination (key (C A.1) (C A.2) (C B.1) (C B.2) + key (S A.1) (S A.2) (S B.1) (S B.2)) / 2

/-- Derivatives stay within the span of the first Laguerre functions. -/
theorem hasDerivAt_laguerreFun (t : ℂ) (n : ℕ) :
    HasDerivAt (laguerreFun n) (-(laguerreFun n t / 2 + ∑ k ∈ range n, laguerreFun k t)) t := …  -- left out, as it's much like another proof

theorem _root_.Jellium.Math.ComplexPoint.isSquareOf (p : ComplexPoint) :
    IsSquareOf (p.dot p) ‖p.re‖ ‖p.im‖ := by
  simpa only [ComplexPoint.dot, ComplexPoint.re, ComplexPoint.im, Complex.re_add_im, sq] using
    isSquareOf_vector p.re p.im

end Jellium.Growth

namespace Jellium.TwoSided.Radial

variable (F : Radial) {l σ σ' : ℝ}

/-- The derivative by the squared length is a series of the same kind. -/
theorem hasDerivAt_ofSq (t : ℂ) :
    HasDerivAt F.ofSq
      (ofSq ⟨F.size, F.width, fun n =>
        -(F.coeff n / 2 + ∑ m ∈ range F.size, if n < m then F.coeff m else 0) /
          F.width ^ 2⟩ t) t := by
  refine (HasDerivAt.fun_sum fun n _ => ((hasDerivAt_laguerreFun _ n).comp t
    ((hasDerivAt_id' t).div_const _)).const_mul _).congr_deriv ?_
  --> ⊢ ∑ i ∈ range F.size, ↑(F.coeff i) * (-(laguerreFun i (t / ↑F.width ^ 2) / 2 + ∑ k ∈ range i, laguerreFun k (t / ↑F.width ^ 2)) * (1 / ↑F.width ^ 2)) = … t
  simp only [ofSq, ← sum_filter]
  --> ⊢ … = ∑ x ∈ range F.size, ↑(-(F.coeff x / 2 + ∑ a ∈ range F.size with x < a, F.coeff a) / F.width ^ 2) * laguerreFun x (t / ↑F.width ^ 2)
  push_cast
  --> ⊢ … = ∑ x ∈ range F.size, -(↑(F.coeff x) / 2 + ∑ i ∈ range F.size with x < i, ↑(F.coeff i)) / ↑F.width ^ 2 * laguerreFun x (t / ↑F.width ^ 2)
  simp only [neg_mul, mul_neg, neg_div, sum_neg_distrib, add_div, add_mul, mul_add, sum_add_distrib,
    sum_div, sum_mul, mul_sum, neg_inj]
  --> ⊢ ∑ x ∈ range F.size, ↑(F.coeff x) * (laguerreFun x (t / ↑F.width ^ 2) / 2 * (1 / ↑F.width ^ 2)) + ∑ x ∈ range F.size, ∑ i ∈ range x, ↑(F.coeff x) * (laguerreFun i (t / ↑F.width ^ 2) * (1 / ↑F.width ^ 2)) = ∑ x ∈ range F.size, ↑(F.coeff x) / 2 / ↑F.width ^ 2 * laguerreFun x (t / ↑F.width ^ 2) + ∑ x ∈ range F.size, ∑ i ∈ range F.size with x < i, ↑(F.coeff i) / ↑F.width ^ 2 * laguerreFun x (t / ↑F.width ^ 2)
  refine congrArg₂ _ (sum_congr rfl fun _ _ => by ring)
    ((sum_comm' fun _ _ => ?_).trans (sum_congr rfl fun _ _ => sum_congr rfl fun _ _ => by ring))
  --> x✝¹ x✝ : ℕ
  --> ⊢ x✝¹ ∈ range F.size ∧ x✝ ∈ range x✝¹ ↔ x✝¹ ∈ {a ∈ range F.size | x✝ < a} ∧ x✝ ∈ range F.size
  simp only [mem_filter, mem_range]; /-> ⊢ x✝¹ < F.size ∧ x✝ < x✝¹ ↔ (x✝¹ < F.size ∧ x✝ < x✝¹) ∧ x✝ < F.size -/ omega

/-- The series at a complex point. -/
noncomputable def extend (p : ComplexPoint) : ℂ := F.ofSq (p.dot p)

@[fun_prop]
theorem differentiable_extend : Differentiable ℂ F.extend := by
  unfold extend ComplexPoint.dot; /-> ⊢ Differentiable ℂ fun p => F.ofSq (∑ i, p i * p i) -/ fun_prop

theorem extend_ofSpace (x : Space) : F.extend (ofSpace x) = F.eval x := by
  simp [extend, ComplexPoint.ofSpace_dot, ofReal_eval]

theorem zero_le_height (hl : l ∈ Set.Ioo 0 1) : 0 ≤ F.height l :=
  nonneg_of_mul_nonneg_left ((abs_nonneg _).trans (F.abs_eval_le hl 0)) (gaussian_pos _ _)

/-- The Gaussian envelope of a series at a complex point. Its shape is best for `l` near 1, but then
its `height` is large. -/
theorem norm_extend_le (hl : l ∈ Set.Ioo 0 1) (p : ComplexPoint) :
    ‖F.extend p‖ ≤ F.height l * exp ((‖p.im‖ ^ 2 / l - l * ‖p.re‖ ^ 2) / (2 * F.width ^ 2)) :=
  F.norm_ofSq_le p.isSquareOf hl

variable {F} (h : 0 < F.width)
include h

/-- A Laguerre series is entire, and decays in real directions. -/
theorem continues : Continues F.extend F.eval := by
  have hl : (1 / 2 : ℝ) ∈ Set.Ioo 0 1 := by norm_num
  refine ⟨.of_gaussian (a := 1 / 8 / F.width ^ 2)
      (C := fun p => F.height (1 / 2) * exp ((‖p.im‖ ^ 2 + ‖p.re‖ ^ 2 / 4) / F.width ^ 2))
      (by positivity) (fun _ => F.differentiable_extend.continuous.comp (by fun_prop))
      (fun _ => by fun_prop) (by fun_prop) fun p t => (F.norm_extend_le hl _).trans ?_,
    F.extend_ofSpace, fun p => by simp [extend, conj_ofSq, ComplexPoint.dot]⟩
  --> p : ComplexPoint;  t : Space
  --> ⊢ F.height (1 / 2) * rexp ((‖(ofSpace t - p).im‖ ^ 2 / (1 / 2) - 1 / 2 * ‖(ofSpace t - p).re‖ ^ 2) / (2 * F.width ^ 2)) ≤ F.height (1 / 2) * rexp ((‖p.im‖ ^ 2 + ‖p.re‖ ^ 2 / 4) / F.width ^ 2) * gaussian (1 / 8 / F.width ^ 2) t
  rw [mul_assoc, gaussian, ← exp_add, ComplexPoint.re_sub, ComplexPoint.im_sub,
    ComplexPoint.re_ofSpace, ComplexPoint.im_ofSpace, zero_sub, norm_neg]
  --> ⊢ F.height (1 / 2) * rexp ((‖p.im‖ ^ 2 / (1 / 2) - 1 / 2 * ‖t - p.re‖ ^ 2) / (2 * F.width ^ 2)) ≤ F.height (1 / 2) * rexp ((‖p.im‖ ^ 2 + ‖p.re‖ ^ 2 / 4) / F.width ^ 2 + -(1 / 8 / F.width ^ 2) * ‖t‖ ^ 2)
  refine mul_le_mul_of_nonneg_left (exp_le_exp.2 ?_) (F.zero_le_height hl)
  --> ⊢ … / (2 * F.width ^ 2) ≤ … + -(1 / 8 / F.width ^ 2) * ‖t‖ ^ 2
  linear_combination (F.width ^ 2)⁻¹ / 8 *
    (pow_le_pow_left₀ (norm_nonneg t) (norm_le_norm_sub_add t p.re) 2).trans add_sq_le

/-- The Gaussian envelope bounds the `L²` norm in a tube. -/
theorem onStrip_norm_sq (hl : l ∈ Set.Ioo 0 1) (σ : ℝ) :
    OnStrip F.extend σ (‖·‖ ^ 2)
      (F.height l ^ 2 * exp (σ ^ 2 / l / F.width ^ 2) * gaussianMass (l / F.width ^ 2)) :=
  fun p hp => by
    --> ⊢ IntegralLe (fun t => (fun x => ‖x‖ ^ 2) (F.extend (ofSpace t - p))) (F.height l ^ 2 * rexp (σ ^ 2 / l / F.width ^ 2) * gaussianMass (l / F.width ^ 2))
    have h₀ := hl.1
    --> h₀ : 0 < l
    have ha : 0 < l / F.width ^ 2 := by positivity
    refine (((IntegralLe.of_eq (integrable_gaussian ha) (integral_gaussian_eq_mass ha)).comp_sub
      p.re).const_mul (by positivity)).of_le fun t =>
        (pow_le_pow_left₀ (norm_nonneg _) (F.norm_extend_le hl _) 2).trans ?_
    --> t : Space
    --> ⊢ (F.height l * rexp ((‖(ofSpace t - p).im‖ ^ 2 / l - l * ‖(ofSpace t - p).re‖ ^ 2) / (2 * F.width ^ 2))) ^ 2 ≤ … * gaussian (l / F.width ^ 2) (t - p.re)
    rw [mul_assoc, gaussian, ← exp_add, ComplexPoint.re_sub, ComplexPoint.im_sub,
      ComplexPoint.re_ofSpace, ComplexPoint.im_ofSpace, zero_sub, norm_neg, mul_pow, ← exp_nat_mul]
    --> ⊢ F.height l ^ 2 * rexp (↑2 * ((‖p.im‖ ^ 2 / l - l * ‖t - p.re‖ ^ 2) / (2 * F.width ^ 2))) ≤ F.height l ^ 2 * rexp (σ ^ 2 / l / F.width ^ 2 + -(l / F.width ^ 2) * ‖t - p.re‖ ^ 2)
    refine mul_le_mul_of_nonneg_left (exp_le_exp.2 ?_) (sq_nonneg _)
    --> ⊢ ↑2 * … ≤ σ ^ 2 / l / F.width ^ 2 + -(l / F.width ^ 2) * ‖t - p.re‖ ^ 2
    linear_combination l⁻¹ / F.width ^ 2 * pow_le_pow_left₀ (norm_nonneg _) hp 2

/-- Fourier inversion at a complex point. -/
theorem integral_dual_mul_cos (p : ComplexPoint) :
    Integrable (fun k => F.dual.eval k * Complex.cos ((ofSpace k).dot p)) ∧
    ∫ k, F.dual.eval k * Complex.cos ((ofSpace k).dot p) = ((2 * π) ^ 3 : ℝ) * F.extend p := by
  obtain ⟨C, a, ha, hC⟩ : ∃ C, ∃ a > 0, ∀ k, |F.dual.eval k| ≤ C * gaussian a k :=
    ⟨_, _, by simp only [dual]; positivity, F.dual.abs_eval_le (l := 1 / 2) (by norm_num)⟩
  -- The transform falls like a Gaussian, so its Fourier integral is entire.
  have H : IsEntireField fun p k => F.dual.eval k * Complex.exp ((ofSpace k).dot p * I) := by
    refine .of_gaussian (C := fun p => C * exp (‖p.im‖ ^ 2 / (2 * a))) (half_pos ha)
      (fun _ => by simp only [ComplexPoint.ofSpace_dot]; /-> ⊢ Continuous fun k => ↑(F.dual.eval k) * Complex.exp ((↑⟪k, x✝.re⟫ + ↑⟪k, x✝.im⟫ * I) * I) -/ fun_prop)
      (fun _ => by unfold ComplexPoint.dot; fun_prop) (by fun_prop) fun p k =>
        (norm_mul_le_of_le ((Complex.norm_real _).trans_le (hC k)) ((Complex.norm_exp _).trans_le
          (exp_le_exp.2 (?_ : _ ≤ a / 2 * ‖k‖ ^ 2 + ‖p.im‖ ^ 2 / (2 * a))))).trans_eq ?_
    --> k : Space  ⊢ ((ofSpace k).dot p * I).re ≤ a / 2 * ‖k‖ ^ 2 + ‖p.im‖ ^ 2 / (2 * a)
    · rw [Complex.mul_I_re, ComplexPoint.ofSpace_dot, ← Complex.mk_eq_add_mul_I]
      --> ⊢ -{ re := ⟪k, p.re⟫, im := ⟪k, p.im⟫ }.im ≤ a / 2 * ‖k‖ ^ 2 + ‖p.im‖ ^ 2 / (2 * a)
      refine (neg_le_abs _).trans ((abs_real_inner_le_norm k p.im).trans ?_)
      --> ⊢ ‖k‖ * ‖p.im‖ ≤ a / 2 * ‖k‖ ^ 2 + ‖p.im‖ ^ 2 / (2 * a)
      rw [← sub_le_iff_le_add', le_div_iff₀ (by positivity)]
      --> ⊢ (‖k‖ * ‖p.im‖ - a / 2 * ‖k‖ ^ 2) * (2 * a) ≤ ‖p.im‖ ^ 2
      linarith [sq_nonneg (a * ‖k‖ - ‖p.im‖)]
    --> k : Space
    --> ⊢ C * gaussian a k * rexp (a / 2 * ‖k‖ ^ 2 + ‖p.im‖ ^ 2 / (2 * a)) = C * rexp (‖p.im‖ ^ 2 / (2 * a)) * gaussian (a / 2) k
    · simp only [gaussian, mul_assoc, ← exp_add]; /-> ⊢ C * rexp (-a * ‖k‖ ^ 2 + …) = C * rexp (‖p.im‖ ^ 2 / (2 * a) + -(a / 2) * ‖k‖ ^ 2) -/ ring_nf
  -- That agrees with the series at real points, and hence everywhere.
  have e := eq_of_ofSpace H.differentiable_integral
    (F.differentiable_extend.const_mul (((2 * π) ^ 3 : ℝ) : ℂ)) fun x => by
      --> x : Space
      --> ⊢ ∫ (t : Space), ↑(F.dual.eval t) * Complex.exp ((ofSpace t).dot (ofSpace x) * I) = ↑((2 * π) ^ 3) * F.extend (ofSpace x)
      rw [extend_ofSpace, ← neg_neg x, ← (isSchwartz h).hat_hat, hat]
      --> ⊢ ∫ (t : Space), ↑(F.dual.eval t) * Complex.exp ((ofSpace t).dot (ofSpace (- -x)) * I) = ∫ (x_1 : Space), fourierWave (-x) x_1 * hat (fun x => ↑(F.eval x)) x_1
      simp [hat_eval h, fourierWave, ComplexPoint.ofSpace_dot, mul_comm, real_inner_comm x]
  --> e : ∀ (p : ComplexPoint), ∫ (t : Space), ↑(F.dual.eval t) * Complex.exp ((ofSpace t).dot p * I) = ↑((2 * π) ^ 3) * F.extend p
  have neg (q : ComplexPoint) : -q.dot p = q.dot (-p) := by simp [ComplexPoint.dot]
  simp only [Complex.cos, neg, ← mul_div_assoc, mul_add]
  --> ⊢ Integrable (fun k => (↑(F.dual.eval k) * Complex.exp ((ofSpace k).dot p * I) + ↑(F.dual.eval k) * Complex.exp ((ofSpace k).dot (-p) * I)) / 2) volume ∧ ∫ (k : Space), (↑(F.dual.eval k) * Complex.exp ((ofSpace k).dot p * I) + ↑(F.dual.eval k) * Complex.exp ((ofSpace k).dot (-p) * I)) / 2 = ↑((2 * π) ^ 3) * F.extend p
  refine ⟨((H.integrable _).add (H.integrable _)).div_const 2, ?_⟩
  --> ⊢ ∫ (k : Space), (↑(F.dual.eval k) * Complex.exp ((ofSpace k).dot p * I) + ↑(F.dual.eval k) * Complex.exp ((ofSpace k).dot (-p) * I)) / 2 = ↑((2 * π) ^ 3) * F.extend p
  rw [integral_div, integral_add (H.integrable _) (H.integrable _), e, e]
  --> ⊢ (↑((2 * π) ^ 3) * F.extend p + ↑((2 * π) ^ 3) * F.extend (-p)) / 2 = ↑((2 * π) ^ 3) * F.extend p
  simp only [extend, ComplexPoint.dot, Pi.neg_apply, neg_mul_neg, add_self_div_two]

variable (F) in
/-- Twice the variance of the imaginary part of the field, at the height `σ`. -/
noncomputable def rise (σ : ℝ) : ℝ := (F.ofSq (-(2 * σ) ^ 2 : ℝ)).re - (F.ofSq (0 : ℝ)).re

/-- **The damping for complex ends.** The dipoles lie in the strips `σ` and `σ'`, and have any
weights `w` and `w'`, as in Hölder's inequality. -/
theorem logDamping_le_div {w w' : ℝ} (hw : 0 < w) (hw' : 0 < w') (h₁ : w + w' = 1)
    (hC : ∀ k, 0 ≤ F.dual.eval k) {A B : ComplexEnds} (hA : EndsInStrip σ A)
    (hB : EndsInStrip σ' B) : (logDamping F.extend A B).re ≤ F.rise σ / w + F.rise σ' / w' := by
  -- Prove this for a single cosine, and then superpose those with the spectrum of the noise.
  have wave (k) := logDamping_cos_le hw hw' h₁ k A B
  --> wave : ∀ (k : Space), have g := fun p => cosh (2 * ⟪k, p.im⟫) - 1; (logDamping (fun p => Complex.cos ((ofSpace k).dot p)) A B).re ≤ (g A.1 + g A.2) / (2 * w) + (g B.1 + g B.2) / (2 * w')
  let R (g : Space → ℂ) (z : ℂ) :=
    Integrable (fun k => F.dual.eval k * g k) ∧ ∫ k, F.dual.eval k * g k = ((2 * π) ^ 3 : ℝ) * z
  have add {g g' z z'} (h : R g z) (h' : R g' z') : R (fun k => g k + g' k) (z + z') := by
    simp only [R, mul_add, ← h.2, ← h'.2]; /-> ⊢ Integrable (fun k => ↑(F.dual.eval k) * g k + ↑(F.dual.eval k) * g' k) volume ∧ ∫ (k : Space), ↑(F.dual.eval k) * g k + ↑(F.dual.eval k) * g' k = (∫ (k : Space), ↑(F.dual.eval k) * g k) + ∫ (k : Space), ↑(F.dual.eval k) * g' k -/ exact ⟨h.1.add h'.1, integral_add h.1 h'.1⟩
  have div {g z} (h : R g z) (c) : R (-g · / c) (-z / c) := by
    simp only [R, ← mul_div_assoc, mul_neg, ← h.2, integral_div, integral_neg, and_true]
    --> ⊢ Integrable (fun k => -(↑(F.dual.eval k) * g k) / c) volume
    exact h.1.neg.div_const c
  have sub {g g' z z'} (h : R g z) (h' : R g' z') : R (fun k => g k - g' k) (z - z') := by
    simpa only [div_one, sub_eq_add_neg] using add h (div h' 1)
  have base := integral_dual_mul_cos h
  --> base : ∀ (p : ComplexPoint), Integrable (fun k => ↑(F.dual.eval k) * Complex.cos ((ofSpace k).dot p)) volume ∧ ∫ (k : Space), ↑(F.dual.eval k) * Complex.cos ((ofSpace k).dot p) = ↑((2 * π) ^ 3) * F.extend p
  have noise (A B) : R (fun k => complexNoise (fun p => .cos ((ofSpace k).dot p)) A B)
      (complexNoise F.extend A B) :=
    add (sub (sub (base _) (base _)) (base _)) (base _)
  -- Each end contributes through its imaginary part alone.
  have one {σ : ℝ} {v : Space} (hv : ‖v‖ ≤ σ) :
      ∃ g z, R g z ∧ z.re = F.rise σ ∧ ∀ k, cosh (2 * ⟪k, v⟫) - 1 ≤ (g k).re := by
    obtain ⟨ω, hω, e⟩ := exists_unit_smul v
    --> ω : Space;  hω : ‖ω‖ = 1;  e : ‖v‖ • ω = v
    refine ⟨_, _, sub (base (I • ofSpace ((2 * σ) • ω))) (base (ofSpace 0)), ?_, fun k => ?_⟩
    --> ⊢ (F.extend (I • ofSpace ((2 * σ) • ω)) - F.extend (ofSpace 0)).re = F.rise σ
    · simp [rise, extend, ComplexPoint.dot_self, norm_smul, hω, Complex.mk_eq_add_mul_I, mul_pow,
        -Complex.ofReal_pow]
    --> k : Space
    --> ⊢ cosh (2 * ⟪k, v⟫) - 1 ≤ (Complex.cos ((ofSpace k).dot (I • ofSpace ((2 * σ) • ω))) - Complex.cos ((ofSpace k).dot (ofSpace 0))).re
    · suffices |2 * ⟪k, ‖v‖ • ω⟫| ≤ |⟪k, (2 * σ) • ω⟫| by
        --> this : |2 * ⟪k, ‖v‖ • ω⟫| ≤ |⟪k, (2 * σ) • ω⟫|
        simpa [ComplexPoint.ofSpace_dot, Complex.cos_mul_I, Complex.cosh_ofReal_re, e] using this
      simp only [real_inner_smul_right, abs_mul, mul_assoc, abs_norm]
      --> ⊢ |2| * (‖v‖ * |⟪k, ω⟫|) ≤ |2| * (|σ| * |⟪k, ω⟫|)
      gcongr; /-> ⊢ ‖v‖ ≤ |σ| -/ exact hv.trans (le_abs_self σ)
  obtain ⟨_, _, r₁, e₁, h₁⟩ := one hA.1
  --> w✝¹ : Space → ℂ;  w✝ : ℂ;  r₁ : R w✝¹ w✝;  e₁ : w✝.re = F.rise σ
  --> h₁ : ∀ (k : Space), cosh (2 * ⟪k, A.1.im⟫) - 1 ≤ (w✝¹ k).re
  obtain ⟨_, _, r₂, e₂, h₂⟩ := one hA.2
  --> r₁ : R w✝³ w✝²;  e₁ : w✝².re = F.rise σ;  h₁ : ∀ (k : Space), cosh (2 * ⟪k, A.1.im⟫) - 1 ≤ (w✝³ k).re
  --> r₂ : R w✝¹ w✝;  e₂ : w✝.re = F.rise σ;  h₂ : ∀ (k : Space), cosh (2 * ⟪k, A.2.im⟫) - 1 ≤ (w✝¹ k).re
  obtain ⟨_, _, r₃, e₃, h₃⟩ := one hB.1
  --> r₁ : R w✝⁵ w✝⁴;  e₁ : w✝⁴.re = F.rise σ;  h₁ : ∀ (k : Space), cosh (2 * ⟪k, A.1.im⟫) - 1 ≤ (w✝⁵ k).re
  --> r₂ : R w✝³ w✝²;  e₂ : w✝².re = F.rise σ;  h₂ : ∀ (k : Space), cosh (2 * ⟪k, A.2.im⟫) - 1 ≤ (w✝³ k).re
  --> r₃ : R w✝¹ w✝;  e₃ : w✝.re = F.rise σ';  h₃ : ∀ (k : Space), cosh (2 * ⟪k, B.1.im⟫) - 1 ≤ (w✝¹ k).re
  obtain ⟨_, _, r₄, e₄, h₄⟩ := one hB.2
  -- The spectrum is nonnegative, so the superposition preserves the inequality.
  --> r₁ : R w✝⁷ w✝⁶;  e₁ : w✝⁶.re = F.rise σ;  h₁ : ∀ (k : Space), cosh (2 * ⟪k, A.1.im⟫) - 1 ≤ (w✝⁷ k).re
  --> r₂ : R w✝⁵ w✝⁴;  e₂ : w✝⁴.re = F.rise σ;  h₂ : ∀ (k : Space), cosh (2 * ⟪k, A.2.im⟫) - 1 ≤ (w✝⁵ k).re
  --> r₃ : R w✝³ w✝²;  e₃ : w✝².re = F.rise σ';  h₃ : ∀ (k : Space), cosh (2 * ⟪k, B.1.im⟫) - 1 ≤ (w✝³ k).re
  --> r₄ : R w✝¹ w✝;  e₄ : w✝.re = F.rise σ';  h₄ : ∀ (k : Space), cosh (2 * ⟪k, B.2.im⟫) - 1 ≤ (w✝¹ k).re
  have mono {g g' z z'} (h : R g z) (h' : R g' z') (hg : ∀ k, (g k).re ≤ (g' k).re) :
      z.re ≤ z'.re := by
    have := integral_mono h.1.re h'.1.re fun k => by
      --> k : Space  ⊢ RCLike.re (↑(F.dual.eval k) * g k) ≤ RCLike.re (↑(F.dual.eval k) * g' k)
      simpa using mul_le_mul_of_nonneg_left (hg k) (hC k)
    --> this : ∫ (x : Space), RCLike.re (↑(F.dual.eval x) * g x) ∂volume ≤ ∫ (x : Space), RCLike.re (↑(F.dual.eval x) * g' x) ∂volume
    rw [integral_re h.1, integral_re h'.1, h.2, h'.2] at this
    --> this : RCLike.re (↑((2 * π) ^ 3) * z) ≤ RCLike.re (↑((2 * π) ^ 3) * z')
    simp only [RCLike.re_to_complex, Complex.re_ofReal_mul] at this
    --> this : (2 * π) ^ 3 * z.re ≤ (2 * π) ^ 3 * z'.re
    exact le_of_mul_le_mul_left this (by positivity)
  refine (mono (sub (add (div (noise A A) 2) (div (noise B B) 2)) (noise A B))
      (add (div (add r₁ r₂) (-(2 * w : ℝ))) (div (add r₃ r₄) (-(2 * w' : ℝ))))
      fun k => (wave k).trans ?_).trans_eq ?_ <;>
    simp only [neg_div_neg_eq, Complex.add_re, Complex.div_ofReal_re]
  --> k : Space
  --> ⊢ (cosh (2 * ⟪k, A.1.im⟫) - 1 + (cosh (2 * ⟪k, A.2.im⟫) - 1)) / (2 * w) + (cosh (2 * ⟪k, B.1.im⟫) - 1 + (cosh (2 * ⟪k, B.2.im⟫) - 1)) / (2 * w') ≤ ((w✝⁷ k).re + (w✝⁵ k).re) / (2 * w) + ((w✝³ k).re + (w✝¹ k).re) / (2 * w')
  · grw [h₁, h₂, h₃, h₄]
  --> ⊢ (w✝⁶.re + w✝⁴.re) / (2 * w) + (w✝².re + w✝.re) / (2 * w') = F.rise σ / w + F.rise σ' / w'
  · rw [e₁, e₂, e₃, e₄]; /-> ⊢ (F.rise σ + F.rise σ) / (2 * w) + (F.rise σ' + F.rise σ') / (2 * w') = F.rise σ / w + F.rise σ' / w' -/ ring

/-- The damping for complex ends, with equal weights. -/
theorem logDamping_le (hC : ∀ k, 0 ≤ F.dual.eval k) {A B : ComplexEnds} (hA : EndsInStrip σ A)
    (hB : EndsInStrip σ' B) : (logDamping F.extend A B).re ≤ 2 * (F.rise σ + F.rise σ') :=
  (logDamping_le_div h one_half_pos one_half_pos (add_halves 1) hC hA hB).trans_eq (by ring)

end Jellium.TwoSided.Radial

end Jellium.Upper.Growth.Extension

section Jellium.Upper.Growth.Cells

/-!
# Tight bounds on a series in a strip

The Gaussian envelope of a Laguerre series is far too large, but it is good enough for a high
derivative on a small cell. Taylor's formula then bounds the lower derivatives.

At a complex point `p`, a radial function depends only on the complex length `x + i y`, whose square
is `p.dot p`. Here `|y|` is at most `‖p.im‖`, so a few rows of cells serve for a whole strip. This
file proves the bounds of `Squares.py`, of which the main ones are `HasCells.abs_im_le` and
`HasCells.onStrip`.
-/

open Finset Real Numerics Jellium.Math Jellium.TwoSided
open Complex (I)
open scoped Shortcuts ComplexConjugate RealInnerProductSpace

namespace Jellium.Growth

/-- The assertion of `Squares.py`. -/
def SquareChecks : Prop := ∀ s < 4, 0 < up_cell_step s ∧ 0 < up_cell_slope s ∧ up_cell_slope s < 1

/-- What `Squares.py` and `Series.py` assert about series `s`. -/
structure HasCells (s : ℕ) : Prop where
  width : 0 < up_series_width s
  step : 0 < up_cell_step s
  slope : up_cell_slope s ∈ Set.Ioo 0 1

/-! ### Derivatives -/

/-- Derivative number `n` of series `s`, by the squared length. -/
noncomputable def derived (n s : ℕ) : Radial :=
  ⟨up_series_size s, up_series_width s, up_derived n s⟩

variable {s i k K : ℕ} {t : ℂ} {x y ρ σ : ℝ}

theorem derived_zero (s : ℕ) (t : ℂ) : (derived 0 s).ofSq t = (series s).ofSq t :=
  sum_congr rfl fun n hn => by
    --> ⊢ ↑((derived 0 s).coeff n) * laguerreFun n (t / ↑(derived 0 s).width ^ 2) = ↑((series s).coeff n) * laguerreFun n (t / ↑(series s).width ^ 2)
    simp only [derived, series, mem_range] at hn ⊢
    --> hn : n < up_series_size s
    --> ⊢ ↑(up_derived 0 s n) * laguerreFun n (t / ↑(up_series_width s) ^ 2) = ↑(up_series_coeff s n) * laguerreFun n (t / ↑(up_series_width s) ^ 2)
    rw [up_derived, ite_eq_right hn.not_ge, ite_eq_left rfl]

/-- The derivative of a Laguerre series is again one. -/
theorem hasDerivAt_derived (n s : ℕ) (t : ℂ) :
    HasDerivAt (derived n s).ofSq ((derived (n + 1) s).ofSq t) t :=
  (Radial.hasDerivAt_ofSq _ t).congr_deriv <| sum_congr rfl fun m hm => by
    simp only [derived, mem_range] at hm ⊢
    --> hm : m < up_series_size s
    --> ⊢ ↑(-(up_derived n s m / 2 + ∑ m_1 ∈ range (up_series_size s), if m < m_1 then up_derived n s m_1 else 0) / up_series_width s ^ 2) * laguerreFun m (t / ↑(up_series_width s) ^ 2) = ↑(up_derived (n + 1) s m) * laguerreFun m (t / ↑(up_series_width s) ^ 2)
    rw [up_derived.eq_1 (n + 1), ite_eq_right hm.not_ge, ite_eq_right n.succ_ne_zero,
      n.add_sub_cancel]

/-- The checker runs Laguerre's recurrence on real and imaginary parts. This is the series that it
sums. -/
theorem up_derived_from_eq (N o s n : ℕ) {z a b : ℂ} (h : b = z * laguerreFun n t)
    (h' : ((2 * n + 3 / 2 - t) * b - (n + 1 / 2) * a) / (n + 1) = z * laguerreFun (n + 1) t) :
    up_derived_from N o s n t.re t.im a.re a.im b.re b.im =
      (z * ∑ i ∈ range N, up_derived o s (n + i) * laguerreFun (n + i) t).re := by
  induction N generalizing n a b with
  --> ⊢ up_derived_from 0 o s n t.re t.im a.re a.im b.re b.im = (z * ∑ i ∈ range 0, …).re
  | zero => simp [up_derived_from]
  | succ N ih =>
    --> ih : ∀ (n : ℕ) {a b : ℂ}, b = z * laguerreFun n t → ((2 * ↑n + 3 / 2 - t) * b - (↑n + 1 / 2) * a) / (↑n + 1) = z * laguerreFun (n + 1) t → up_derived_from N o s n t.re t.im a.re a.im b.re b.im = (z * ∑ i ∈ range N, ↑(up_derived o s (n + i)) * laguerreFun (n + i) t).re
    --> ⊢ up_derived_from (N + 1) o s n t.re t.im a.re a.im b.re b.im = (z * ∑ i ∈ range (N + 1), …).re
    have := ih (n + 1) (a := b) h' (by rw [h', h, laguerreFun]; push_cast; /-> ⊢ ((2 * (↑n + 1) + 3 / 2 - t) * (z * laguerreFun (n + 1) t) - (↑n + 1 + 1 / 2) * (z * laguerreFun n t)) / (↑n + 1 + 1) = z * (((2 * ↑n + 7 / 2 - t) * laguerreFun (n + 1) t - (↑n + 3 / 2) * laguerreFun n t) / (↑n + 2)) -/ ring_nf)
    --> this : up_derived_from N o s (n + 1) t.re t.im b.re b.im (((2 * ↑n + 3 / 2 - t) * b - (↑n + 1 / 2) * a) / (↑n + 1)).re (((2 * ↑n + 3 / 2 - t) * b - (↑n + 1 / 2) * a) / (↑n + 1)).im = (z * ∑ i ∈ range N, ↑(up_derived o s (n + 1 + i)) * laguerreFun (n + 1 + i) t).re
    simp only [add_assoc n, add_comm 1] at this
    --> this : … = (z * ∑ x ∈ range N, ↑(up_derived o s (n + (x + 1))) * laguerreFun (n + (x + 1)) t).re
    rw [sum_range_succ', mul_add, Complex.add_re, ← this, mul_left_comm, add_zero, ← h,
      Complex.re_ofReal_mul, add_comm _ (_ * b.re), up_derived_from, ← Nat.cast_succ (R := ℂ)]
    simp only [Complex.div_natCast_re, Complex.div_natCast_im]
    norm_num [sub_eq_add_neg]

/-- The checker has only real numbers, so it takes the imaginary part by a quarter turn. -/
theorem up_derived_part_eq (o s : ℕ) (z : ℂ) :
    up_derived_part o s 0 z.re z.im = ((derived o s).ofSq (z ^ 2)).re ∧
    up_derived_part o s 1 z.re z.im = ((derived o s).ofSq (z ^ 2)).im := by
  suffices ∀ p : ℕ, up_derived_part o s p z.re z.im =
      (Complex.exp (-(p * π / 2 * I)) * (derived o s).ofSq (z ^ 2)).re by
    --> this : ∀ (p : ℕ), up_derived_part o s p z.re z.im = (Complex.exp (-(↑p * ↑π / 2 * I)) * (derived o s).ofSq (z ^ 2)).re
    simp [this, Complex.exp_neg]
  intro p
  --> p : ℕ
  obtain ⟨t, ht⟩ : ∃ t, z ^ 2 / (up_series_width s ^ 2 : ℝ) = t := ⟨_, rfl⟩
  have h₁ : (z.re ^ 2 - z.im ^ 2) / up_series_width s ^ 2 = t.re := by
    rw [← ht, Complex.div_ofReal_re, (isSquareOf_sq z).1]
  have h₂ : 2 * z.re * z.im / up_series_width s ^ 2 = t.im := by
    rw [← ht, Complex.div_ofReal_im, sq z, Complex.mul_im]; /-> ⊢ 2 * z.re * z.im / up_series_width s ^ 2 = (z.re * z.im + z.im * z.re) / up_series_width s ^ 2 -/ ring
  have e : Complex.exp ((-(t.im + p * π) / 2 : ℝ) * I) =
      exp (t.re / 2) * Complex.exp (-(p * π / 2 * I)) * laguerreFun 0 t := by
    rw [laguerreFun, Complex.ofReal_exp, ← Complex.exp_add, ← Complex.exp_add]
    --> ⊢ Complex.exp (↑(-(t.im + ↑p * π) / 2) * I) = Complex.exp (↑(t.re / 2) + -(↑p * ↑π / 2 * I) + -t / 2)
    exact congrArg Complex.exp (by push_cast; /-> ⊢ -(↑t.im + ↑p * ↑π) / 2 * I = ↑t.re / 2 + -(↑p * ↑π / 2 * I) + -t / 2 -/ linear_combination -t.re_add_im / 2)
  have := up_derived_from_eq (up_series_size s) o s 0 (a := 0) e
    (by rw [e, laguerreFun, laguerreFun]; push_cast; /-> ⊢ ((2 * 0 + 3 / 2 - t) * (Complex.exp (↑t.re / 2) * Complex.exp (-(↑p * ↑π / 2 * I)) * Complex.exp (-t / 2)) - (0 + 1 / 2) * 0) / (0 + 1) = Complex.exp (↑t.re / 2) * Complex.exp (-(↑p * ↑π / 2 * I)) * ((3 / 2 - t) * Complex.exp (-t / 2)) -/ ring)
  --> this : up_derived_from (up_series_size s) o s 0 t.re t.im (Complex.re 0) (Complex.im 0) (Complex.exp (↑(-(t.im + ↑p * π) / 2) * I)).re (Complex.exp (↑(-(t.im + ↑p * π) / 2) * I)).im = (↑(rexp (t.re / 2)) * Complex.exp (-(↑p * ↑π / 2 * I)) * ∑ i ∈ range (up_series_size s), ↑(up_derived o s (0 + i)) * laguerreFun (0 + i) t).re
  rw [Complex.exp_ofReal_mul_I_re, Complex.exp_ofReal_mul_I_im, Complex.zero_re, Complex.zero_im,
    mul_assoc, Complex.re_ofReal_mul] at this
  --> this : up_derived_from (up_series_size s) o s 0 t.re t.im 0 0 (cos (-(t.im + ↑p * π) / 2)) (sin (-(t.im + ↑p * π) / 2)) = rexp (t.re / 2) * (Complex.exp (-(↑p * ↑π / 2 * I)) * …).re
  simp only [up_derived_part, h₁, h₂, this, zero_add, Radial.ofSq, derived, ← Complex.ofReal_pow,
    ht]
  --> ⊢ rexp (-t.re / 2) * (rexp (t.re / 2) * (Complex.exp (-(↑p * ↑π / 2 * I)) * ∑ x ∈ range (up_series_size s), ↑(up_derived o s x) * laguerreFun x t).re) = (Complex.exp (-(↑p * ↑π / 2 * I)) * ∑ x ∈ range (up_series_size s), ↑(up_derived o s x) * laguerreFun x t).re
  rw [neg_div, exp_neg, inv_mul_cancel_left₀ (exp_ne_zero _)]

/-- Taylor's formula, with Cauchy's remainder. -/
theorem norm_derived_sub_le {o : ℕ} {b c : ℂ} {M R : ℝ} (N : ℕ)
    (h : ∀ t, ‖t - b‖ ≤ R → ‖(derived (o + (N + 1)) s).ofSq t‖ ≤ M)
    (hb : ‖c - b‖ ≤ R ∧ ‖t - b‖ ≤ R) (ht : ‖t - c‖ ≤ ρ) :
    ‖(derived o s).ofSq t -
        ∑ n ∈ range (N + 1), (derived (o + n) s).ofSq c * ((t - c) ^ n / n.factorial)‖ ≤
      M * (ρ ^ (N + 1) / N.factorial) := by
  -- We move the centre of the expansion to `t`. The derivative of Taylor's polynomial by its centre
  -- telescopes.
  have slope (N z) : HasDerivAt
      (fun z => ∑ n ∈ range (N + 1), (derived (o + n) s).ofSq z * ((t - z) ^ n / n.factorial))
      ((derived (o + (N + 1)) s).ofSq z * ((t - z) ^ N / N.factorial)) z := by
    induction N with
    --> h : ∀ (t : ℂ), ‖t - b‖ ≤ R → ‖(derived (o + (N + 1)) s).ofSq t‖ ≤ M
    --> ⊢ HasDerivAt (fun z => ∑ n ∈ range (0 + 1), …) ((derived (o + (0 + 1)) s).ofSq z * ((t - z) ^ 0 / ↑(Nat.factorial 0))) z
    | zero => simpa using hasDerivAt_derived o s z
    | succ N ih =>
      --> ih : HasDerivAt (fun z => ∑ n ∈ range (N + 1), (derived (o + n) s).ofSq z * ((t - z) ^ n / ↑n.factorial)) ((derived (o + (N + 1)) s).ofSq z * ((t - z) ^ N / ↑N.factorial)) z
      --> ⊢ HasDerivAt (fun z => ∑ n ∈ range (N + 1 + 1), …) ((derived (o + (N + 1 + 1)) s).ofSq z * ((t - z) ^ (N + 1) / ↑(N + 1).factorial)) z
      simp only [sum_range_succ _ (N + 1)]
      --> ⊢ HasDerivAt (fun z => ∑ n ∈ range (N + 1), … + (derived (o + (N + 1)) s).ofSq z * …) ((derived (o + (N + 1 + 1)) s).ofSq z * ((t - z) ^ (N + 1) / ↑(N + 1).factorial)) z
      exact (ih.add ((hasDerivAt_derived _ s z).mul
        ((((hasDerivAt_id' z).const_sub t).fun_pow _).div_const _))).congr_deriv
        (by push_cast [N.factorial_succ, ← add_assoc]; /-> ⊢ (derived (o + N + 1) s).ofSq z * ((t - z) ^ N / ↑N.factorial) + (derived (o + N + 1 + 1) s).ofSq z * ((t - z) ^ (N + 1) / ((↑N + 1) * ↑N.factorial)) + (derived (o + N + 1) s).ofSq z * ((↑N + 1) * (t - z) ^ N * -1 / ((↑N + 1) * ↑N.factorial)) = (derived (o + N + 1 + 1) s).ofSq z * ((t - z) ^ (N + 1) / ((↑N + 1) * ↑N.factorial)) -/ field)
  obtain ⟨h₀, hM⟩ := And.intro ((norm_nonneg _).trans ht) ((norm_nonneg _).trans (h t hb.2))
  --> h₀ : 0 ≤ ρ;  hM : 0 ≤ M
  have key := ((convex_closedBall b R).inter
    (convex_closedBall t ρ)).norm_image_sub_le_of_norm_hasDerivWithin_le
    (C := M * (ρ ^ N / N.factorial)) (x := c) (y := t) (fun z _ => (slope N z).hasDerivWithinAt)
    (fun z hz => norm_mul_le_of_le (h z (mem_closedBall_iff_norm.1 hz.1))
      (by grw [norm_div, norm_pow, mem_closedBall_iff_norm'.1 hz.2, Complex.norm_natCast]))
    ⟨mem_closedBall_iff_norm.2 hb.1, mem_closedBall_iff_norm'.2 ht⟩
    ⟨mem_closedBall_iff_norm.2 hb.2, by simpa⟩
  --> key : ‖∑ n ∈ range (N + 1), (derived (o + n) s).ofSq t * ((t - t) ^ n / ↑n.factorial) - ∑ n ∈ range (N + 1), (derived (o + n) s).ofSq c * ((t - c) ^ n / ↑n.factorial)‖ ≤ M * (ρ ^ N / ↑N.factorial) * ‖t - c‖
  grw [sum_range_succ', ht] at key
  --> key : ‖∑ k ∈ range N, (derived (o + (k + 1)) s).ofSq t * ((t - t) ^ (k + 1) / ↑(k + 1).factorial) + (derived (o + 0) s).ofSq t * ((t - t) ^ 0 / ↑(Nat.factorial 0)) - …‖ ≤ M * (ρ ^ N / ↑N.factorial) * ρ
  simpa [pow_succ, mul_assoc, div_mul_eq_mul_div] using key

/-! ### The cells -/

/-- Column `i` of the cells of series `s`. -/
abbrev column (s i : ℕ) : Set ℝ := Set.Icc (up_cell_edge s i) (up_cell_edge s (i + 1))

theorem up_cell_edge_zero (s : ℕ) : up_cell_edge s 0 = 0 := by simp [up_cell_edge]

theorem exists_column (h : 0 ≤ x) (s : ℕ) :
    (∃ i < up_cell_columns s, x ∈ column s i) ∨ up_cell_edge s (up_cell_columns s) ≤ x :=
  exists_interval_or_le ((up_cell_edge_zero s).trans_le h) _

/-- How far the squared length varies in a cell of height `h`, and the imaginary part of any
multiple of it. -/
theorem sq_sub_le {h : ℝ} (hx : x ∈ column s i) (hy : y ∈ bin h k) :
    letI c : ℂ := ⟨up_cell_middle s i, (k + 0.5) * h⟩
    letI t : ℂ := ⟨x, y⟩ ^ 2 - c ^ 2
    ‖t‖ ≤ up_cell_radius s i k h ∧
    ∀ a : ℂ, |(a * t).im| ≤ |(a * c).re| * h +
      |(a * c).im| * up_cell_width s i + ‖a‖ * ((up_cell_width s i ^ 2 + h ^ 2) / 4) := by
  set c : ℂ := ⟨up_cell_middle s i, (k + 0.5) * h⟩
  --> ⊢ ‖{ re := x, im := y } ^ 2 - c ^ 2‖ ≤ up_cell_radius s i k h ∧ ∀ (a : ℂ), |(a * ({ re := x, im := y } ^ 2 - c ^ 2)).im| ≤ |(a * c).re| * h + |(a * c).im| * up_cell_width s i + …
  obtain ⟨re, im⟩ : |(⟨x, y⟩ - c).re| ≤ up_cell_width s i / 2 ∧ |(⟨x, y⟩ - c).im| ≤ h / 2 := by
    simp only [Complex.sub_re, Complex.sub_im, c, up_cell_middle, up_cell_width, abs_le]
    --> ⊢ (-((up_cell_edge s (i + 1) - up_cell_edge s i) / 2) ≤ x - (up_cell_edge s i + (up_cell_edge s (i + 1) - up_cell_edge s i) / 2) ∧ x - (up_cell_edge s i + (up_cell_edge s (i + 1) - up_cell_edge s i) / 2) ≤ (up_cell_edge s (i + 1) - up_cell_edge s i) / 2) ∧ -(h / 2) ≤ y - (↑k + 0.5) * h ∧ y - (↑k + 0.5) * h ≤ h / 2
    and_intros <;> linarith [hx.1, hx.2, hy.1, hy.2]
  rw [show ⟨x, y⟩ ^ 2 - c ^ 2 = (⟨x, y⟩ - c) * (⟨x, y⟩ - c + 2 * c) by ring]
  --> ⊢ ‖({ re := x, im := y } - c) * ({ re := x, im := y } - c + 2 * c)‖ ≤ up_cell_radius s i k h ∧ ∀ (a : ℂ), |(a * (({ re := x, im := y } - c) * ({ re := x, im := y } - c + 2 * c))).im| ≤ …
  generalize ⟨x, y⟩ - c = d at re im
  --> d : ℂ;  re : |d.re| ≤ up_cell_width s i / 2;  im : |d.im| ≤ h / 2
  --> ⊢ ‖d * (d + 2 * c)‖ ≤ up_cell_radius s i k h ∧ ∀ (a : ℂ), |(a * (d * (d + 2 * c))).im| ≤ …
  have sq : ‖d‖ ^ 2 ≤ (up_cell_width s i ^ 2 + h ^ 2) / 4 := by
    grw [Complex.sq_norm, Complex.normSq_apply, ← sq, ← sq, ← sq_abs, re, ← sq_abs d.im, im]
    --> ⊢ (up_cell_width s i / 2) ^ 2 + (h / 2) ^ 2 ≤ (up_cell_width s i ^ 2 + h ^ 2) / 4
    linarith
  refine ⟨norm_mul_le_of_le (le_sqrt_of_sq_le sq) (norm_add_le_of_le (le_sqrt_of_sq_le sq)
    (norm_mul_le_of_le Complex.norm_two.le c.norm_eq_sqrt_sq_add_sq.le)), fun a => ?_⟩
  --> a : ℂ
  grw [show a * (d * (d + 2 * c)) = (2 : ℝ) * (a * c * d) + a * d ^ 2 by push_cast; /-> ⊢ a * (d * (d + 2 * c)) = 2 * (a * c * d) + a * d ^ 2 -/ ring,
    Complex.add_im, abs_add_le, (a * _).abs_im_le_norm, norm_mul, norm_pow, sq,
    Complex.im_ofReal_mul, abs_mul, abs_two, Complex.mul_im, abs_add_le, abs_mul, abs_mul, re, im]
  --> ⊢ 2 * (|(a * c).re| * (h / 2) + |(a * c).im| * (up_cell_width s i / 2)) + … ≤ |(a * c).re| * h + |(a * c).im| * up_cell_width s i + ‖a‖ * ((up_cell_width s i ^ 2 + h ^ 2) / 4)
  linarith

/-- `t` is `(x ± i y)²`, with `x` and `y` nonnegative. -/
def HasRoot (t : ℂ) (x y : ℝ) : Prop := 0 ≤ x ∧ 0 ≤ y ∧ t.re = x ^ 2 - y ^ 2 ∧ |t.im| = 2 * x * y

theorem exists_hasRoot (t : ℂ) : ∃ x y, HasRoot t x y := by
  obtain ⟨z, rfl⟩ := IsAlgClosed.isSquare t
  --> z : ℂ  ⊢ ∃ x y, HasRoot (z * z) x y
  exact ⟨_, _, abs_nonneg z.re, abs_nonneg z.im, by simp [sq],
    by simp [mul_comm z.im, ← two_mul, mul_assoc]⟩

theorem HasRoot.eq (h : HasRoot t x y) : t = ⟨x, y⟩ ^ 2 ∨ t = conj (⟨x, y⟩ ^ 2) := by
  refine (abs_choice t.im).imp ?_ ?_ <;> refine fun e => Complex.ext ?_ ?_ <;>
    simp only [sq, Complex.conj_re, Complex.conj_im, Complex.mul_re, Complex.mul_im] <;>
    linarith [h.2.2.1, h.2.2.2]

theorem HasRoot.norm_eq (h : HasRoot t x y) : ‖t‖ = x ^ 2 + y ^ 2 := by
  obtain rfl | rfl := h.eq <;>
    simp only [Complex.norm_conj, norm_pow, Complex.sq_norm, Complex.normSq_mk, ← sq]

/-- The complex length of a point, in terms of its spheroidal coordinates. -/
theorem _root_.Jellium.Math.HasCoords.hasRoot {p : ComplexPoint} {ω : Space} {m : ℝ}
    (h : HasCoords ω y p.re x m) (hy : 0 ≤ y) (hω : ‖ω‖ = 1) (e : y • ω = p.im) :
    HasRoot (p.dot p) x (y * m) := by
  refine ⟨h.nonneg, mul_nonneg hy h.mem.1, ?_, ?_⟩ <;>
    simp only [p.dot_self, ← e, h.norm_sq, abs_mul, hω, real_inner_smul_right, h.abs_inner,
      norm_smul, norm_eq_abs, abs_of_nonneg hy, abs_two] <;> ring

/-- The `ℓ²⁵⁶` norm bounds the maximum. -/
theorem le_up_peak {ι : Type*} {S : Finset ι} {j : ι} (f : ι → ℝ) (hj : j ∈ S) :
    f j ≤ up_peak (∑ j ∈ S, f j ^ 256) := by
  have h₀ (j) (_ : j ∈ S) : 0 ≤ f j ^ 256 := Even.pow_nonneg (by decide) _
  have h₁ : (0 : ℝ) < 1e-9 ^ 256 := pow_pos (by norm_num) _
  refine le_of_pow_le_pow_left₀ (n := 256) (by decide) (exp_nonneg _) ?_
  --> ⊢ f j ^ 256 ≤ up_peak (∑ j ∈ S, f j ^ 256) ^ 256
  rw [up_peak, ← exp_nat_mul, Nat.cast_ofNat, mul_div_cancel₀ _ (by norm_num)]
  --> ⊢ f j ^ 256 ≤ rexp (log (∑ j ∈ S, f j ^ 256 + 1e-9 ^ 256))
  exact (le_add_of_le_of_nonneg (single_le_sum h₀ hj) h₁.le).trans (le_exp_log _)

theorem up_cell_part_le (h : k ≤ K) (p : ℕ) : up_cell_part i k s p ≤ up_cell_bound K i s p := by
  induction K, h using Nat.le_induction with
  --> ⊢ up_cell_part i k s p ≤ up_cell_bound k i s p
  | base => rw [up_cell_bound]; /-> ⊢ up_cell_part i k s p ≤ max (up_cell_part i k s p) (if k = 0 then 0 else up_cell_bound (k - 1) i s p) -/ exact le_max_left _ _
  --> ih : up_cell_part i k s p ≤ up_cell_bound K i s p
  --> ⊢ up_cell_part i k s p ≤ up_cell_bound (K + 1) i s p
  | succ K _ ih => rw [up_cell_bound]; /-> ⊢ up_cell_part i k s p ≤ max (up_cell_part i (K + 1) s p) (if K + 1 = 0 then 0 else up_cell_bound (K + 1 - 1) i s p) -/ exact le_max_of_le_right ih

theorem up_cell_bound_nonneg (p : ℕ) : 0 ≤ up_cell_bound k i s p := by
  induction k <;> rw [up_cell_bound]
  --> ⊢ 0 ≤ max (up_cell_part i 0 s p) (if 0 = 0 then 0 else up_cell_bound (0 - 1) i s p)
  exacts [le_max_right _ _, le_max_of_le_right ‹_›]

theorem mul_le_of_mem_bin {m h : ℝ} (hy : y ∈ Set.Icc 0 ((K + 1) * h)) (hm : m ∈ bin (K + 1)⁻¹ k) :
    y * m ≤ (k + 1) * h :=
  (mul_le_mul_of_nonneg hy.2 hm.2 hy.1 (by positivity)).trans_eq (by field)

namespace HasCells

variable (H : HasCells s)
include H

theorem edge_mem (i : ℕ) : up_cell_edge s i ∈ Set.Icc 0 (up_cell_edge s (i + 1)) :=
  ⟨mul_nonneg (Nat.cast_nonneg _) H.step.le,
    mul_le_mul_of_nonneg_right (by simp [sum_range_succ]) H.step.le⟩

/-- The Gaussian envelope of derivative number `o`. -/
theorem norm_le_envelope (o : ℕ) (h : HasRoot t x y) {E : ℝ}
    (hE : (y ^ 2 / up_cell_slope s - up_cell_slope s * x ^ 2) / (2 * up_series_width s ^ 2) ≤ E) :
    ‖(derived o s).ofSq t‖ ≤ up_derived_height o s * exp E :=
  ((derived o s).norm_ofSq_le ⟨h.2.2.1, h.norm_eq.le⟩ H.slope).trans
    (mul_le_mul_of_nonneg_left (exp_le_exp.2 hE) (Radial.zero_le_height _ H.slope))

/-- Taylor's formula bounds a series in a disc. -/
theorem norm_le_near (N o : ℕ) {z : ℂ} (h : ‖t - z ^ 2‖ ≤ ρ) :
    ‖(derived o s).ofSq t‖ ≤ up_derived_near N o s z.re z.im ρ := by
  have top (t) (h : ‖t - z ^ 2‖ ≤ ρ) : ‖(derived (o + N) s).ofSq t‖ ≤
      up_derived_height (o + N) s *
        exp (((z.im ^ 2 + ρ) / up_cell_slope s - up_cell_slope s * z.re ^ 2) /
          (2 * up_series_width s ^ 2)) := by
    obtain ⟨x, y, ht⟩ := exists_hasRoot t
    --> x y : ℝ;  ht : HasRoot t x y
    obtain ⟨h₀, h₁⟩ := H.slope
    --> h₀ : 0 < up_cell_slope s;  h₁ : up_cell_slope s < 1
    refine H.norm_le_envelope _ ht (div_le_div_of_nonneg_right ?_ (by positivity))
    --> ⊢ y ^ 2 / up_cell_slope s - up_cell_slope s * x ^ 2 ≤ (z.im ^ 2 + ρ) / up_cell_slope s - up_cell_slope s * z.re ^ 2
    have h₂ := (norm_le_insert' _ _).trans (add_le_add (isSquareOf_sq z).2 h)
    --> h₂ : ‖t‖ ≤ z.re ^ 2 + z.im ^ 2 + ρ
    have h₃ := (abs_le.1 ((Complex.abs_re_le_norm _).trans h)).1
    --> h₃ : -ρ ≤ (t - z ^ 2).re
    rw [ht.norm_eq] at h₂
    --> h₂ : x ^ 2 + y ^ 2 ≤ z.re ^ 2 + z.im ^ 2 + ρ
    rw [Complex.sub_re, ht.2.2.1, (isSquareOf_sq z).1] at h₃
    --> h₃ : -ρ ≤ x ^ 2 - y ^ 2 - (z.re ^ 2 - z.im ^ 2)
    linear_combination (up_cell_slope s + (up_cell_slope s)⁻¹) / 2 * h₃ +
      mul_le_mul_of_nonneg_left h₂ (sub_nonneg.2 (h₁.le.trans ((one_le_inv₀ h₀).2 h₁.le))) / 2
  obtain _ | N := N
  --> top : ∀ (t : ℂ), ‖t - z ^ 2‖ ≤ ρ → ‖(derived (o + 0) s).ofSq t‖ ≤ up_derived_height (o + 0) s * …
  --> ⊢ ‖(derived o s).ofSq t‖ ≤ up_derived_near 0 o s z.re z.im ρ
  · simpa [up_derived_near] using top t h
  --> top : ∀ (t : ℂ), ‖t - z ^ 2‖ ≤ ρ → ‖(derived (o + (N + 1)) s).ofSq t‖ ≤ up_derived_height (o + (N + 1)) s * …
  --> ⊢ ‖(derived o s).ofSq t‖ ≤ up_derived_near (N + 1) o s z.re z.im ρ
  refine (norm_le_insert' _ _).trans
    (add_le_add (norm_sum_le_of_le _ fun n _ => norm_mul_le_of_le ?_ ?_)
      (norm_derived_sub_le N top ⟨by simpa using (norm_nonneg _).trans h, h⟩ h))
  --> n : ℕ;  x✝ : n ∈ range (N + 1)
  --> ⊢ ‖(derived (o + n) s).ofSq (z ^ 2)‖ ≤ √(∑ part ∈ range 2, up_derived_part (o + n) s part z.re z.im ^ 2)
  · simp [sum_range_succ, up_derived_part_eq, Complex.norm_eq_sqrt_sq_add_sq]
  --> n : ℕ;  x✝ : n ∈ range (N + 1)  ⊢ ‖(t - z ^ 2) ^ n / ↑n.factorial‖ ≤ ρ ^ n / ↑n.factorial
  · grw [norm_div, norm_pow, h, Complex.norm_natCast]

/-- In one cell, the checker bounds the first derivative, and both parts of the series. -/
theorem in_cell (hi : i < up_cell_columns s) (hk : k < up_cell_rows s) (h : HasRoot t x y)
    (hx : x ∈ column s i) (hy : y ∈ bin (up_cell_step s) k) :
    ‖(derived 1 s).ofSq t‖ ≤ up_cell_derivative i k s ∧
    |((series s).ofSq t).re| ≤ up_cell_part i k s 0 ∧
    |((series s).ofSq t).im| ≤ up_cell_part i k s 1 := by
  let c : ℂ := ⟨up_cell_middle s i, up_cell_centre s k⟩
  have step := H.step
  --> step : 0 < up_cell_step s
  have dozen {y} (h : y ∈ bin (up_cell_step s) k) : y ∈ bin (12 * up_cell_step s) (k / 12) := by
    refine Set.Icc_subset_Icc ?_ ?_ h <;> rw [← mul_assoc] <;> gcongr <;> norm_cast <;> omega
  have bend (t h) : _ ≤ up_cell_bend i (k / 12) s :=
    (H.norm_le_near (t := t) (z := ⟨_, _⟩) _ 2 h).trans (ite_eq_left ⟨hi, by omega⟩).ge
  --> bend : ∀ (t : ℂ), ‖t - { re := up_cell_edge s i + up_cell_width s i / 2, im := (↑(k / 12) + 0.5) * (12 * up_cell_step s) } ^ 2‖ ≤ up_cell_radius s i (k / 12) (12 * up_cell_step s) → ‖(derived 2 s).ofSq t‖ ≤ up_cell_bend i (k / 12) s
  obtain ⟨middle, centre⟩ : c.re ∈ column s i ∧ c.im ∈ bin (up_cell_step s) k := by
    simp only [c, up_cell_middle, up_cell_width, up_cell_centre, Set.mem_Icc]
    --> ⊢ (up_cell_edge s i ≤ up_cell_edge s i + (up_cell_edge s (i + 1) - up_cell_edge s i) / 2 ∧ up_cell_edge s i + (up_cell_edge s (i + 1) - up_cell_edge s i) / 2 ≤ up_cell_edge s (i + 1)) ∧ ↑k * up_cell_step s ≤ (↑k + 0.5) * up_cell_step s ∧ (↑k + 0.5) * up_cell_step s ≤ (↑k + 1) * up_cell_step s
    and_intros <;> linarith [hx.1, hx.2]
  have both := And.intro (sq_sub_le middle (dozen centre)).1 (sq_sub_le hx (dozen hy)).1
  --> both : ‖{ re := c.re, im := c.im } ^ 2 - { re := up_cell_middle s i, im := (↑(k / 12) + 0.5) * (12 * up_cell_step s) } ^ 2‖ ≤ up_cell_radius s i (k / 12) (12 * up_cell_step s) ∧ ‖{ re := x, im := y } ^ 2 - { re := up_cell_middle s i, im := (↑(k / 12) + 0.5) * (12 * up_cell_step s) } ^ 2‖ ≤ up_cell_radius s i (k / 12) (12 * up_cell_step s)
  obtain ⟨radius, im⟩ := sq_sub_le hx hy
  -- Taylor's formula about the middle of the cell, in the square of the length.
  --> radius : ‖{ re := x, im := y } ^ 2 - { re := up_cell_middle s i, im := (↑k + 0.5) * up_cell_step s } ^ 2‖ ≤ up_cell_radius s i k (up_cell_step s)
  --> im : ∀ (a : ℂ), |(a * ({ re := x, im := y } ^ 2 - { re := up_cell_middle s i, im := (↑k + 0.5) * up_cell_step s } ^ 2)).im| ≤ |(a * { re := up_cell_middle s i, im := (↑k + 0.5) * up_cell_step s }).re| * up_cell_step s + |(a * { re := up_cell_middle s i, im := (↑k + 0.5) * up_cell_step s }).im| * up_cell_width s i + ‖a‖ * ((up_cell_width s i ^ 2 + up_cell_step s ^ 2) / 4)
  have slope := norm_derived_sub_le (o := 1) (c := c ^ 2) 0 bend both radius
  --> slope : ‖(derived 1 s).ofSq ({ re := x, im := y } ^ 2) - ∑ n ∈ range (0 + 1), (derived (1 + n) s).ofSq (c ^ 2) * (({ re := x, im := y } ^ 2 - c ^ 2) ^ n / ↑n.factorial)‖ ≤ up_cell_bend i (k / 12) s * (up_cell_radius s i k (up_cell_step s) ^ (0 + 1) / ↑(Nat.factorial 0))
  have value := norm_derived_sub_le (o := 0) (c := c ^ 2) 1 bend both radius
  --> value : ‖(derived 0 s).ofSq ({ re := x, im := y } ^ 2) - ∑ n ∈ range (1 + 1), (derived (0 + n) s).ofSq (c ^ 2) * (({ re := x, im := y } ^ 2 - c ^ 2) ^ n / ↑n.factorial)‖ ≤ up_cell_bend i (k / 12) s * (up_cell_radius s i k (up_cell_step s) ^ (1 + 1) / ↑(Nat.factorial 1))
  norm_num [sum_range_succ] at slope value
  --> slope : ‖… - (derived 1 s).ofSq (c ^ 2)‖ ≤ up_cell_bend i (k / 12) s * …
  --> value : ‖… - ((derived 0 s).ofSq (c ^ 2) + (derived 1 s).ofSq (c ^ 2) * ({ re := x, im := y } ^ 2 - c ^ 2))‖ ≤ up_cell_bend i (k / 12) s * … ^ 2
  have add {a b c x y : ℝ} (h : |a - (b + c)| ≤ x) (h' : |c| ≤ y) : |a| ≤ |b| + (x + y) := by
    linarith [abs_sub_abs_le_abs_sub a (b + c), abs_add_le b c]
  have parts := (up_derived_part_eq · s c)
  --> parts : ∀ (x : ℕ), up_derived_part x s 0 c.re c.im = ((derived x s).ofSq (c ^ 2)).re ∧ up_derived_part x s 1 c.re c.im = ((derived x s).ofSq (c ^ 2)).im
  dsimp only [c] at parts
  --> parts : ∀ (x : ℕ), up_derived_part x s 0 (up_cell_middle s i) (up_cell_centre s k) = ((derived x s).ofSq ({ re := up_cell_middle s i, im := up_cell_centre s k } ^ 2)).re ∧ up_derived_part x s 1 (up_cell_middle s i) (up_cell_centre s k) = ((derived x s).ofSq ({ re := up_cell_middle s i, im := up_cell_centre s k } ^ 2)).im
  obtain rfl | rfl := h.eq <;>
    simp only [up_cell_part, up_cell_derivative, up_cell_change, up_cell_gradient, parts, abs_neg,
      ite_eq_left (And.intro hi hk), ← derived_zero, ← Radial.conj_ofSq, Complex.norm_conj,
      Complex.conj_re, Complex.conj_im, ← Complex.norm_eq_sqrt_sq_add_sq] <;>
    exact ⟨(norm_le_insert' _ _).trans (add_le_add le_rfl slope),
      add ((Complex.abs_re_le_norm _).trans value)
        ((Complex.abs_re_le_norm _).trans (norm_mul_le_of_le le_rfl radius)),
      add ((Complex.abs_im_le_norm _).trans value) (im _)⟩

/-- The bounds in a column, from the real axis up to row `k`. -/
theorem in_column (hi : i < up_cell_columns s) (hk : k < up_cell_rows s) (h : HasRoot t x y)
    (hx : x ∈ column s i) (hy : y ≤ (k + 1) * up_cell_step s) :
    ‖(series s).ofSq t‖ ≤ up_cell_bound k i s 0 + up_cell_bound k i s 1 ∧
    |((series s).ofSq t).im| ≤ up_cell_bound k i s 1 := by
  obtain ⟨j, hj, hy⟩ := exists_bin h.2.1 hy
  --> j : ℕ;  hj : j ≤ k;  hy : y ∈ bin (up_cell_step s) j
  obtain ⟨-, h₁, h₂⟩ := H.in_cell hi (hj.trans_lt hk) h hx hy
  --> h₁ : |((series s).ofSq t).re| ≤ up_cell_part i j s 0
  --> h₂ : |((series s).ofSq t).im| ≤ up_cell_part i j s 1
  replace h₂ := h₂.trans (up_cell_part_le hj 1)
  --> h₂ : |((series s).ofSq t).im| ≤ up_cell_bound k i s 1
  exact ⟨(Complex.norm_le_abs_re_add_abs_im _).trans
    (add_le_add (h₁.trans (up_cell_part_le hj 0)) h₂), h₂⟩

theorem rate_pos : 0 < up_outer_rate s := div_pos H.slope.1 (by have := H.width; /-> this : 0 < up_series_width s  ⊢ 0 < 20 * up_series_width s ^ 2 -/ positivity)

theorem size_nonneg (o : ℕ) : 0 ≤ up_outer_size o s :=
  mul_nonneg ((derived o s).zero_le_height H.slope) (exp_nonneg _)

/-- The bound beyond the last column. -/
theorem in_outer (o : ℕ) (hk : k < up_cell_rows s) (h : HasRoot t x y) {r : Space}
    (hx : up_cell_edge s (up_cell_columns s) ≤ x) (hy : y ≤ σ) (hσ : σ ≤ (k + 1) * up_cell_step s)
    (hr : ‖r‖ ^ 2 ≤ x ^ 2 + σ ^ 2) :
    ‖(derived o s).ofSq t‖ ≤ up_outer_size o s * gaussian (up_outer_rate s) r := by
  replace hσ : σ ≤ up_cell_rows s * up_cell_step s :=
    hσ.trans (mul_le_mul_of_nonneg_right (mod_cast hk) H.step.le)
  have := H.slope.1
  --> this : 0 < up_cell_slope s
  simp only [up_outer_size, gaussian, mul_assoc (up_derived_height o s), ← exp_add, up_outer_rate]
  --> ⊢ ‖(derived o s).ofSq t‖ ≤ up_derived_height o s * rexp ((↑(up_cell_rows s) * up_cell_step s) ^ 2 / up_cell_slope s / (2 * up_series_width s ^ 2) + up_cell_slope s / (20 * up_series_width s ^ 2) * ((↑(up_cell_rows s) * up_cell_step s) ^ 2 - 9 * up_cell_edge s (up_cell_columns s) ^ 2) + -(up_cell_slope s / (20 * up_series_width s ^ 2)) * ‖r‖ ^ 2)
  refine H.norm_le_envelope o h ?_
  --> ⊢ (y ^ 2 / up_cell_slope s - up_cell_slope s * x ^ 2) / (2 * up_series_width s ^ 2) ≤ … + …
  linear_combination (up_cell_slope s)⁻¹ / (2 * up_series_width s ^ 2) *
      pow_le_pow_left₀ h.2.1 (hy.trans hσ) 2 +
    up_cell_slope s / (20 * up_series_width s ^ 2) *
      (hr + pow_le_pow_left₀ (h.2.1.trans hy) hσ 2 + 9 * pow_le_pow_left₀ (H.edge_mem _).1 hx 2)

theorem norm_le_outer (hk : k < up_cell_rows s) (h : HasRoot t x y)
    (hx : up_cell_edge s (up_cell_columns s) ≤ x) (hy : y ≤ (k + 1) * up_cell_step s) :
    ‖(series s).ofSq t‖ ≤ up_outer_size 0 s := by
  simpa [derived_zero, gaussian] using H.in_outer 0 hk h (r := 0) hx le_rfl hy (by simp; /-> ⊢ 0 ≤ x ^ 2 + y ^ 2 -/ positivity)

/-- The cells bound the imaginary part of a series throughout a tube. -/
theorem abs_im_le (hk : k < up_cell_rows s) (h : IsSquareOf t x y)
    (hy : |y| ≤ (k + 1) * up_cell_step s) : |((series s).ofSq t).im| ≤ up_imaginary s k := by
  obtain ⟨a, b, ht⟩ := exists_hasRoot t
  --> a b : ℝ;  ht : HasRoot t a b
  replace hy :=
    (le_abs_self b).trans ((sq_le_sq.1 (by linarith [h.1, h.2, ht.norm_eq, ht.2.2.1])).trans hy)
  --> hy : b ≤ (↑k + 1) * up_cell_step s
  obtain ⟨i, hi, hx⟩ | hx := exists_column ht.1 s
  --> i : ℕ;  hi : i < up_cell_columns s;  hx : a ∈ column s i
  · exact le_max_of_le_right
      ((H.in_column hi hk ht hx hy).2.trans (le_up_peak (up_cell_bound k · s 1) (mem_range.2 hi)))
  --> hx : up_cell_edge s (up_cell_columns s) ≤ a
  · exact le_max_of_le_left ((Complex.abs_im_le_norm _).trans (H.norm_le_outer hk ht hx hy))

variable (hK : K < up_cell_rows s) (hσ : σ ≤ (K + 1) * up_cell_step s)
include hK hσ

/-- The phase between two electrons is large only at contact. -/
theorem abs_im_le_tail {p : ComplexPoint} (hp : ‖p.im‖ ≤ σ) :
    |((series s).extend p).im| * (2 + ‖p.re‖ ^ 2) ≤ up_imaginary_tail s K := by
  obtain ⟨ω, hω, e⟩ := exists_unit_smul p.im
  --> ω : Space;  hω : ‖ω‖ = 1;  e : ‖p.im‖ • ω = p.im
  obtain ⟨x, m, h, k, hk, hm⟩ := exists_coords hω ‖p.im‖ p.re K
  --> x m : ℝ;  h : HasCoords ω ‖p.im‖ p.re x m;  k : ℕ;  hk : k ≤ K;  hm : m ∈ bin (↑K + 1)⁻¹ k
  have ht := h.hasRoot (norm_nonneg _) hω e
  --> ht : HasRoot (p.dot p) x (‖p.im‖ * m)
  have hy := mul_le_of_mem_bin ⟨norm_nonneg _, hp.trans hσ⟩ hm
  --> hy : ‖p.im‖ * m ≤ (↑k + 1) * up_cell_step s
  rw [Radial.extend, up_imaginary_tail, ← sum_product']
  --> ⊢ |((series s).ofSq (p.dot p)).im| * (2 + ‖p.re‖ ^ 2) ≤ max (up_outer_size 0 s * (2 + 1 / up_outer_rate s)) (up_peak (∑ x ∈ range (up_cell_columns s) ×ˢ range (K + 1), (up_cell_bound x.2 x.1 s 1 * (2 + up_cell_edge s (x.1 + 1) ^ 2 + up_cell_step s ^ 2 * ((↑K + 1) ^ 2 - ↑x.2 ^ 2))) ^ 256))
  obtain ⟨i, hi, hx⟩ | hx := exists_column h.nonneg s
  --> i : ℕ;  hi : i < up_cell_columns s;  hx : x ∈ column s i
  · refine le_max_of_le_right (le_trans ?_
      (le_up_peak (j := (i, k)) _ (mk_mem_product (mem_range.2 hi) (mem_range_succ_iff.2 hk))))
    --> ⊢ … ≤ up_cell_bound (i, k).2 (i, k).1 s 1 * (2 + up_cell_edge s ((i, k).1 + 1) ^ 2 + up_cell_step s ^ 2 * ((↑K + 1) ^ 2 - ↑(i, k).2 ^ 2))
    refine mul_le_mul (H.in_column hi (hk.trans_lt hK) ht hx hy).2 ?_ (by positivity)
      (up_cell_bound_nonneg 1)
    --> ⊢ 2 + ‖p.re‖ ^ 2 ≤ 2 + up_cell_edge s ((i, k).1 + 1) ^ 2 + up_cell_step s ^ 2 * ((↑K + 1) ^ 2 - ↑(i, k).2 ^ 2)
    have h₁ := pow_le_pow_left₀ k.cast_nonneg ((mul_inv_le_iff₀ K.cast_add_one_pos).1 hm.1) 2
    --> h₁ : ↑k ^ 2 ≤ (m * (↑K + 1)) ^ 2
    linear_combination h.norm_sq + pow_le_pow_left₀ h.nonneg hx.2 2 + up_cell_step s ^ 2 * h₁ +
      mul_le_mul_of_nonneg_right (pow_le_pow_left₀ (norm_nonneg _) (hp.trans hσ) 2)
        (sub_nonneg.2 (pow_le_one₀ (n := 2) h.mem.1 h.mem.2))
  --> hx : up_cell_edge s (up_cell_columns s) ≤ x
  have := H.rate_pos
  --> this : 0 < up_outer_rate s
  grw [Complex.abs_im_le_norm, ← derived_zero,
    H.in_outer 0 hK ht (r := p.re) hx (mul_le_of_le_one_right (norm_nonneg _) h.mem.2) (hp.trans hσ)
      (by linarith [h.norm_sq, sq_nonneg (‖p.im‖ * m)]), mul_assoc]
  --> ⊢ up_outer_size 0 s * (gaussian (up_outer_rate s) p.re * (2 + ‖p.re‖ ^ 2)) ≤ …
  refine le_max_of_le_left (mul_le_mul_of_nonneg_left ?_ (H.size_nonneg 0))
  --> ⊢ gaussian (up_outer_rate s) p.re * (2 + ‖p.re‖ ^ 2) ≤ 2 + 1 / up_outer_rate s
  grw [gaussian, neg_mul, exp_neg, inv_mul_le_iff₀ (exp_pos _), ← add_one_le_exp]
  --> ⊢ 2 + ‖p.re‖ ^ 2 ≤ (up_outer_rate s * ‖p.re‖ ^ 2 + 1) * (2 + 1 / up_outer_rate s)
  field_simp
  --> ⊢ (2 + ‖p.re‖ ^ 2) * up_outer_rate s ≤ (‖p.re‖ ^ 2 * up_outer_rate s + 1) * (2 * up_outer_rate s + 1)
  linarith [sq_nonneg (up_outer_rate s * ‖p.re‖)]

/-- An integral over a shifted copy of space is at most a sum over the cells, plus a Gaussian
tail. -/
theorem onStrip {Φ : ℂ → ℝ} {n : ℕ} {c : ℝ} (h₀ : 0 ≤ Φ 0)
    (h : ∀ z a b, ∀ β ∈ Set.Ioc 0 1,
      ‖z‖ ≤ a * β → |z.im| ≤ b * β → Φ z ≤ up_strip_term n c a b * β) :
    OnStrip (series s).extend σ Φ (up_strip_integral s K n c) := fun p hp => by
  --> ⊢ IntegralLe (fun t => Φ ((series s).extend (ofSpace t - p))) (up_strip_integral s K n c)
  have h₁ (z a b) := h z a b 1 ⟨one_pos, le_rfl⟩
  --> h₁ : ∀ (z : ℂ) (a b : ℝ), ‖z‖ ≤ a * 1 → |z.im| ≤ b * 1 → Φ z ≤ up_strip_term n c a b * 1
  simp only [mul_one] at h₁
  --> h₁ : ∀ (z : ℂ) (a b : ℝ), ‖z‖ ≤ a → |z.im| ≤ b → Φ z ≤ up_strip_term n c a b
  have pos {a b : ℝ} (ha : 0 ≤ a) (hb : 0 ≤ b) := h₀.trans (h₁ 0 a b (by simpa) (by simpa))
  --> pos : ∀ {a b : ℝ}, 0 ≤ a → 0 ≤ b → 0 ≤ up_strip_term n c a b
  have h₂ := pos (H.size_nonneg 0) (H.size_nonneg 0)
  --> h₂ : 0 ≤ up_strip_term n c (up_outer_size 0 s) (up_outer_size 0 s)
  obtain ⟨ω, hω, e⟩ := exists_unit_smul (-p.im)
  --> ω : Space;  hω : ‖ω‖ = 1;  e : ‖-p.im‖ • ω = -p.im
  rw [norm_neg] at e
  --> e : ‖p.im‖ • ω = -p.im
  have hy : ‖p.im‖ ∈ Set.Icc 0 _ := ⟨norm_nonneg _, hp.trans hσ⟩
  --> hy : ‖p.im‖ ∈ Set.Icc 0 ((↑K + 1) * up_cell_step s)
  have root {t x m} (h : HasCoords ω ‖p.im‖ t x m) :=
    HasCoords.hasRoot (p := ofSpace (t + p.re) - p) (x := x) (m := m) (by simpa) hy.1 hω (by simpa)
  --> root : ∀ {t : Space} {x m : ℝ}, HasCoords ω ‖p.im‖ t x m → HasRoot ((ofSpace (t + p.re) - p).dot (ofSpace (t + p.re) - p)) x (‖p.im‖ * m)
  refine (IntegralLe.comp_sub (f := fun t => Φ ((series s).extend (ofSpace (t + p.re) - p))) ?_
    p.re).of_le fun t => by rw [sub_add_cancel]
  --> ⊢ IntegralLe (fun t => Φ ((series s).extend (ofSpace (t + p.re) - p))) (up_strip_integral s K n c)
  refine ((IntegralLe.of_eq (integrable_gaussian H.rate_pos)
    (integral_gaussian_eq_mass H.rate_pos)).const_mul h₂).of_cells hω
    (up_cell_edge_zero s) H.edge_mem hy (fun _ => mul_nonneg h₂ (gaussian_pos _ _).le)
    (fun _ _ _ _ =>
      pos (add_nonneg (up_cell_bound_nonneg 0) (up_cell_bound_nonneg 1)) (up_cell_bound_nonneg 1))
    (fun t x m ht hx => ?_) fun t x m ht i hi k hk hx hm =>
      (H.in_column hi (hk.trans_lt hK) (root ht) hx (mul_le_of_mem_bin hy hm)).elim (h₁ _ _ _)
  --> t : Space;  x m : ℝ;  ht : HasCoords ω ‖p.im‖ t x m;  hx : up_cell_edge s (up_cell_columns s) ≤ x
  --> ⊢ … ≤ up_strip_term n c (up_outer_size 0 s) (up_outer_size 0 s) * gaussian (up_outer_rate s) t
  have := H.in_outer 0 hK (root ht) (r := t) hx (mul_le_of_le_one_right hy.1 ht.mem.2) hy.2
    (by linarith [ht.norm_sq, sq_nonneg (‖p.im‖ * m)])
  --> this : ‖(derived 0 s).ofSq ((ofSpace (t + p.re) - p).dot (ofSpace (t + p.re) - p))‖ ≤ up_outer_size 0 s * gaussian (up_outer_rate s) t
  rw [derived_zero] at this
  --> this : ‖(series s).ofSq …‖ ≤ …
  exact h _ _ _ _ ⟨gaussian_pos _ _, gaussian_le_one H.rate_pos.le _⟩ this
    ((Complex.abs_im_le_norm _).trans this)

omit H hK hσ in
private theorem exp_mul_le (x : ℝ) {β : ℝ} (h : β ∈ Set.Ioc 0 1) :
    exp (x * β) ≤ exp x * β + (1 - β) := by
  simpa [mul_comm] using convexOn_exp.2 (Set.mem_univ x) (Set.mem_univ 0) h.1.le (sub_nonneg.2 h.2)

/-- The integral that bounds the determinants. -/
theorem onStrip_cosh (c : ℝ) :
    OnStrip (series s).extend σ (fun z => cosh (c * z.im) - 1) (up_cosh_integral s K c) := by
  refine H.onStrip (n := 0) hK hσ (by simp) fun z _ b β hβ _ hb => ?_
  --> z : ℂ;  b β : ℝ;  hβ : β ∈ Set.Ioc 0 1;  x✝ : ‖z‖ ≤ x✝¹ * β;  hb : |z.im| ≤ b * β
  --> ⊢ cosh (c * z.im) - 1 ≤ up_strip_term 0 c x✝¹ b * β
  have : cosh (c * z.im) ≤ cosh (c * b * β) := by
    rw [cosh_le_cosh, mul_assoc, abs_mul c, abs_mul c]
    --> ⊢ |c| * |z.im| ≤ |c| * |b * β|
    exact mul_le_mul_of_nonneg_left (hb.trans (le_abs_self _)) (abs_nonneg c)
  rw [cosh_eq (_ * β), ← neg_mul] at this
  --> this : cosh (c * z.im) ≤ (rexp (c * b * β) + rexp (-(c * b) * β)) / 2
  simp only [up_strip_term, ite_true, one_div, ← exp_neg]
  --> ⊢ cosh (c * z.im) - 1 ≤ ((rexp (c * b) + rexp (-(c * b))) / 2 - 1) * β
  linarith [exp_mul_le (c * b) hβ, exp_mul_le (-(c * b)) hβ]

/-- An integral that bounds how far a complex kick is from 1. For `c = 2` its integrand is a power
of `endShare`. -/
theorem onStrip_endShare {n : ℕ} {c : ℝ} (hc : 0 ≤ c) (hn : n ≠ 0) :
    OnStrip (series s).extend σ (fun z => (‖z‖ + (exp (c * |z.im|) - 1) / 2) ^ n)
      (up_strip_integral s K n c) := by
  have h₀ (z : ℂ) : 0 ≤ ‖z‖ + (exp (c * |z.im|) - 1) / 2 := by
    linarith [norm_nonneg z, one_le_exp (mul_nonneg hc (abs_nonneg z.im))]
  refine H.onStrip hK hσ (pow_nonneg (h₀ 0) n) fun z a b β hβ ha hb => ?_
  --> z : ℂ;  a b β : ℝ;  hβ : β ∈ Set.Ioc 0 1;  ha : ‖z‖ ≤ a * β;  hb : |z.im| ≤ b * β
  --> ⊢ (‖z‖ + (rexp (c * |z.im|) - 1) / 2) ^ n ≤ up_strip_term n c a b * β
  have : ‖z‖ + (exp (c * |z.im|) - 1) / 2 ≤ (a + (exp (c * b) - 1) / 2) * β := by
    grw [hb, ← mul_assoc, exp_mul_le _ hβ]
    --> ⊢ ‖z‖ + (rexp (c * b) * β + (1 - β) - 1) / 2 ≤ (a + (rexp (c * b) - 1) / 2) * β
    linarith
  simp only [up_strip_term, ite_eq_right hn]
  --> ⊢ (‖z‖ + (rexp (c * |z.im|) - 1) / 2) ^ n ≤ (a + (rexp (c * b) - 1) / 2) ^ n * β
  exact (pow_le_pow_left₀ (h₀ z) this n).trans
    ((mul_pow _ _ _).trans_le (mul_le_mul_of_nonneg_left (pow_le_of_le_one hβ.1.le hβ.2 hn)
      (pow_nonneg (nonneg_of_mul_nonneg_left ((h₀ z).trans this) hβ.1) n)))

end HasCells

end Jellium.Growth

end Jellium.Upper.Growth.Cells

section Jellium.Upper.Growth.Strips

/-!
# The constants of `Sizes.py` bound the two-body density matrix

Here a *strip* is a pair of limits on the imaginary parts of the ends of two dipoles. We put the
bounds of `Cells.lean` and the costs from `TwoSided/Bias` into the theorems of `Continuation.lean`.
The results are `IsStrip.norm_parts_le`, at each point, and `IsStrip.outerNormLe`, in `L²`.
-/

open MeasureTheory Finset Real Numerics Jellium.Kick Jellium.Math Jellium.TwoSided
open scoped Shortcuts

namespace Jellium.Growth

/-- What `Sizes.py` asserts about strip `i`. -/
def IsStrip (i : ℕ) : Prop :=
  0 < up_strip_total i ∧
  ∀ s < 2, up_cell_step s = up_cell_step 0 ∧ up_strip_total i ≤ up_cell_rows s

/-- The series of the certificate, at complex points. -/
noncomputable abbrev seriesExt (s : ℕ) : ComplexPoint → ℂ := (series s).extend

/-- The costs in the data hold for every end at the edge of a strip. See `Biases.py`. -/
def CostsHold : Prop :=
  ∀ i < up_strips, ∀ k < 2, ∀ c < up_spin_pairs, up_strip_rows i k ≠ 0 →
    ∀ p : ComplexPoint, ‖p.im‖ = up_strip_width i k →
      IsBias (seaOf c)
        (1 + compress (seaOf c) (bias (seriesExt (c % 2)) (2 / up_strip_weight i k) p ·)) p
        (up_bias_cost (up_strip_bias i k c))

/-- The bound in strip `i`, with the true phases between the dipoles. -/
noncomputable def contactBound (i : ℕ) (A B : ComplexEnds) : ℝ :=
  ∑ s ∈ range 2, up_spin_growth i s * ‖pairPhase (seriesExt s) A B‖

theorem norm_pairPhase (f : ComplexPoint → ℂ) (A B : ComplexEnds) :
    ‖pairPhase f A B‖ = exp (-(f (B.1 - A.1)).im + (f (B.2 - A.2)).im) := by
  simp [pairPhase, Complex.norm_exp, neg_add_eq_sub]

theorem up_spin_density_eq : up_spin_density = ν := ν_eq.symm

theorem up_noise_rise_eq (σ : ℝ) : up_noise_rise σ = (series 2).rise σ := by
  simp only [up_noise_rise, Radial.rise, ← (up_series_eq_ofSq 2 _).1, Complex.ofReal_re]

theorem up_hole_size_in_eq (n : ℕ) (σ : ℝ) : up_hole_size_in n σ = (fermi n).holeSize σ :=
  congrArg (· * _) (up_filling_eq n)

theorem up_free_holes_eq (i : ℕ) {p : ℕ} (hp : p < up_spin_pairs) :
    (seasOf (p / 2) 0).holeSize (up_strip_width i 0) *
      (seasOf (p / 2) (p % 2)).holeSize (up_strip_width i 1) / ν ^ 2 = up_free_holes i p := by
  simp only [up_free_holes, up_hole_size_in_eq, up_spin_density_eq, seasOf, seaOf, Nat.div_add_mod,
    show up_sea_of (2 * (p / 2) + 0) = p / 2 by by_spins hp]

/-- `contactBound` is a sum over the pairs of spins. -/
theorem contactBound_eq (i : ℕ) (A B : ComplexEnds) :
    contactBound i A B = ∑ p ∈ range up_spin_pairs,
      up_pair_growth i p * exp (up_strip_cost i p (p % 2) (p % 2) 1) *
        ‖pairPhase (seriesExt (p % 2)) A B‖ := by
  simp [contactBound, up_spin_growth, sum_mul, sum_comm (s := range 2), Nat.mod_lt,
    -Order.lt_two_iff]

theorem up_strip_width_add (i : ℕ) :
    up_strip_width i 0 + up_strip_width i 1 = up_strip_total i * up_cell_step 0 := by
  simp only [up_strip_width, up_strip_total, Nat.cast_add, add_mul]

variable {i s n p : ℕ} (H : ∀ s < 4, HasCells s)
include H

theorem continues_series (s : ℕ) (hs : s < 3) : Continues (seriesExt s) (series s).eval :=
  Radial.continues (H s (by omega)).width

theorem up_spin_growth_nonneg (i s : ℕ) : 0 ≤ up_spin_growth i s := by
  have h (n k) : 0 ≤ up_hole_size_in n (up_strip_width i k) := mul_nonneg (up_filling_mem n).1 <|
    ν_pos.le.trans <| ν_le_holeSize <|
    mul_nonneg (fermi n).nonneg (mul_nonneg (up_strip_rows i k).cast_nonneg (H 0 four_pos).step.le)
  refine sum_nonneg fun p _ => ?_
  --> p : ℕ;  x✝ : p ∈ range up_spin_pairs
  --> ⊢ 0 ≤ if p % 2 = s then up_pair_growth i p * rexp (up_strip_cost i p s s 1) else 0
  rw [up_pair_growth, up_strip_factor, up_free_holes]
  --> ⊢ 0 ≤ if p % 2 = s then rexp (up_strip_noise i + up_strip_cost i p 0 0 0 + up_strip_cost i p 1 1 0) * (up_hole_size_in (p / 2) (up_strip_width i 0) * up_hole_size_in (up_sea_of p) (up_strip_width i 1) / up_spin_density ^ 2 * rexp (up_strip_cost i p 0 0 2)) * rexp (up_strip_cost i p s s 1) else 0
  positivity [h (p / 2) 0, h (up_sea_of p) 1]

namespace IsStrip

variable (hi : IsStrip i)
include hi

/-- The cells of series `s` reach the height of `n` steps. -/
theorem fits (hs : s < 2) (hn : n ≤ up_strip_total i) :
    n - 1 < up_cell_rows s ∧ n * up_cell_step 0 ≤ ((n - 1 : ℕ) + 1) * up_cell_step s := by
  obtain ⟨e, h⟩ := hi.2 s hs
  --> e : up_cell_step s = up_cell_step 0;  h : up_strip_total i ≤ up_cell_rows s
  rw [e]
  --> ⊢ n - 1 < up_cell_rows s ∧ ↑n * up_cell_step 0 ≤ (↑(n - 1) + 1) * up_cell_step 0
  exact ⟨by have := hi.1; /-> this : 0 < up_strip_total i  ⊢ n - 1 < up_cell_rows s -/ omega,
    mul_le_mul_of_nonneg_right (mod_cast le_tsub_add) (H 0 four_pos).step.le⟩

omit H in
theorem weights : up_strip_weight i 0 + up_strip_weight i 1 = 1 := by
  rw [up_strip_weight, up_strip_weight, ← add_div, ← Nat.cast_add]
  --> ⊢ ↑(up_strip_rows i 0 + up_strip_rows i 1) / ↑(up_strip_total i) = 1
  exact div_self (Nat.cast_ne_zero.2 hi.1.ne')

/-- The checker bounds the cost of moving one dipole into a strip. -/
theorem biases (hT : CostsHold) (lt : i < up_strips) {k a : ℕ}
    (hk : k < 2) (ha : a < up_spins) (s : ℕ) (hs : s < 2) :
    Biases (seasOf a s) (seriesExt s) (up_strip_width i k) (up_strip_weight i k)
      (up_side_cost i k (2 * a + s)) := by
  have mod : (2 * a + s) % 2 = s := by omega
  have fits := hi.fits (n := up_strip_rows i k) H hs (by interval_cases k <;> simp [up_strip_total])
  --> fits : up_strip_rows i k - 1 < up_cell_rows s ∧ ↑(up_strip_rows i k) * up_cell_step 0 ≤ (↑(up_strip_rows i k - 1) + 1) * up_cell_step s
  have zero : up_strip_weight i k = 0 ↔ up_strip_rows i k = 0 := by simp [up_strip_weight, hi.1.ne']
  refine ⟨⟨_, continues_series H s (by omega)⟩, by unfold up_strip_weight; /-> ⊢ 0 ≤ ↑(up_strip_rows i k) / ↑(up_strip_total i) -/ positivity,
    by simp +contextual [zero, up_strip_width], ?_, fun h p hp => ?_⟩
  --> ⊢ OnStrip (seriesExt s) (up_strip_width i k) (fun z => cosh (2 / up_strip_weight i k * z.im) - 1) (up_side_cost i k (2 * a + s) 3 / ν)
  · rw [up_side_cost, ite_eq_left rfl, mod, up_spin_density_eq, mul_div_cancel_right₀ _ ν_pos.ne',
      ite_eq_right_iff.2 fun h => by rw [zero.2 h, div_zero]]
    --> ⊢ OnStrip (seriesExt s) (up_strip_width i k) … (up_cosh_integral s (up_strip_rows i k - 1) (2 / up_strip_weight i k))
    exact (H s (by omega)).onStrip_cosh fits.1 fits.2 _
  --> h : up_strip_weight i k ≠ 0;  p : ComplexPoint;  hp : ‖p.im‖ = up_strip_width i k
  --> ⊢ IsBias (seasOf a s) (1 + compress ↑(seasOf a s) fun x => ↑(bias (seriesExt s) (2 / up_strip_weight i k) p x)) p (up_side_cost i k (2 * a + s))
  by_cases full : 2 * a + s < up_spin_pairs
  --> full : 2 * a + s < up_spin_pairs
  · obtain ⟨det, other, own⟩ := mod ▸ hT i lt k hk _ full (zero.not.1 h) p hp
    --> det : Shrinks (1 + compress ↑(seaOf (2 * a + s)) fun x => ↑(bias (seriesExt s) (2 / up_strip_weight i k) p x)) (up_bias_cost (up_strip_bias i k (2 * a + s)) 0)
    --> other : ∀ (x : Orbital), rexp (-up_bias_cost (up_strip_bias i k (2 * a + s)) 1) * ‖x‖ ^ 2 ≤ (inner ℂ x ((1 + compress ↑(seaOf (2 * a + s)) fun x => ↑(bias (seriesExt s) (2 / up_strip_weight i k) p x)) x)).re
    --> own : InverseLe (1 + compress ↑(seaOf (2 * a + s)) fun x => ↑(bias (seriesExt s) (2 / up_strip_weight i k) p x)) (complexVec (↑(seaOf (2 * a + s))) p) (rexp (up_bias_cost (up_strip_bias i k (2 * a + s)) 2) * (seaOf (2 * a + s)).holeSize ‖p.im‖)
    constructor <;> rwa [up_side_cost, ite_eq_right (by decide), ite_eq_left full]
  -- An empty sea costs nothing.
  --> full : ¬2 * a + s < up_spin_pairs
  have empty := Fermi.fermiVec_eq_zero (seaOf_eq_zero (p := 2 * a + s) (by by_spins ha full))
  --> empty : ∀ (y : Space), fermiVec (↑(seaOf (2 * a + s))) y = 0
  obtain ⟨det, other, own⟩ := isBias_of_eq_zero (kF := seasOf a s)
    (K := compress (seasOf a s) (bias (seriesExt s) (2 / up_strip_weight i k) p ·))
    (by simp [mixture, empty, ketBra]) p
  --> det : Shrinks (1 + compress ↑(seasOf a s) fun x => ↑(bias (seriesExt s) (2 / up_strip_weight i k) p x)) (0 0)
  --> other : ∀ (x : Orbital), rexp (-0 1) * ‖x‖ ^ 2 ≤ (inner ℂ x ((1 + compress ↑(seasOf a s) fun x => ↑(bias (seriesExt s) (2 / up_strip_weight i k) p x)) x)).re
  --> own : InverseLe (1 + compress ↑(seasOf a s) fun x => ↑(bias (seriesExt s) (2 / up_strip_weight i k) p x)) (complexVec (↑(seasOf a s)) p) (rexp (0 2) * (seasOf a s).holeSize ‖p.im‖)
  constructor <;> rwa [up_side_cost, ite_eq_right (by decide), ite_eq_right full]

theorem onStrip_endShare {k : ℕ} (hk : k = 1 ∨ k = 2) (hn : n ≤ up_strip_total i) (s : ℕ)
    (hs : s < 2) :
    OnStrip (seriesExt s) (n * up_cell_step 0) (endShare · ^ k) (up_kick_share n k) :=
  fun p hp => ((H s (by omega)).onStrip_endShare (hi.fits H hs hn).1 (hi.fits H hs hn).2 zero_le_two
    (by omega) p hp).mono
    (by interval_cases s; /-> hs : 0 < 2  ⊢ up_strip_integral 0 (n - 1) k 2 ≤ up_kick_share n k -/ exacts [le_max_left .., le_max_right ..])

section Contact

variable {p q : ComplexPoint} (hs : s < 2) (hp : ‖p.im‖ ≤ up_strip_width i 0)
  (hq : ‖q.im‖ ≤ up_strip_width i 1)
include hs hp hq

/-- The imaginary part of a pair phase between two ends that are at least `r` apart. -/
theorem abs_im_le {r : ℝ} (hr : r ∈ Set.Icc 0 ‖p.re - q.re‖) :
    |(seriesExt s (q - p)).im| ≤ up_contact i s r := by
  obtain ⟨row, top⟩ := hi.fits H hs le_rfl
  --> row : up_strip_total i - 1 < up_cell_rows s
  --> top : ↑(up_strip_total i) * up_cell_step 0 ≤ (↑(up_strip_total i - 1) + 1) * up_cell_step s
  have im := (norm_im_sub_le hp hq).2.trans_eq (up_strip_width_add i)
  --> im : ‖(q - p).im‖ ≤ ↑(up_strip_total i) * up_cell_step 0
  refine le_min
    ((H s (by omega)).abs_im_le row (q - p).isSquareOf ((abs_norm _).trans_le (im.trans top))) ?_
  --> ⊢ |(seriesExt s (q - p)).im| ≤ up_contact_size i s 1 / (2 + r ^ 2)
  grw [le_div_iff₀ (by positivity), pow_le_pow_left₀ hr.1 hr.2, norm_sub_rev, ← ComplexPoint.re_sub]
  --> ⊢ |(seriesExt s (q - p)).im| * (2 + ‖(q - p).re‖ ^ 2) ≤ up_contact_size i s 1
  exact (H s (by omega)).abs_im_le_tail row top im

/-- The imaginary part is odd, so only half of space counts. -/
theorem integralLe_exp {c : ℝ} (hc : |c| = 4) :
    IntegralLe (fun r => max 0 (exp (c * (seriesExt s (q - (ofSpace r + p))).im) - 1))
      (up_strip_integral s (up_strip_total i - 1) 1 4) := by
  have cont := continues_series H s (by omega)
  --> cont : Continues (seriesExt s) (series s).eval
  have odd (p r) : (seriesExt s (p - ofSpace r)).im = -(seriesExt s (ofSpace r - star p)).im := by
    rw [← Complex.conj_im, ← (cont.reflect _).1, star_sub, star_ofSpace, star_star, neg_sub]
  have both (z : ℂ) : max 0 (exp (c * -z.im) - 1) + max 0 (exp (c * z.im) - 1) ≤
      2 * (‖z‖ + (exp (4 * |z.im|) - 1) / 2) ^ 1 := by
    rw [← hc, ← abs_mul]
    --> ⊢ max 0 (rexp (c * -z.im) - 1) + max 0 (rexp (c * z.im) - 1) ≤ 2 * (‖z‖ + (rexp |c * z.im| - 1) / 2) ^ 1
    obtain h | h := le_total 0 (c * z.im) <;> simp [h, abs_of_nonneg, abs_of_nonpos, -abs_mul] <;>
      linarith [norm_nonneg z]
  have key := (H s (by omega)).onStrip_endShare (hi.fits H hs le_rfl).1 (hi.fits H hs le_rfl).2
    zero_le_four one_ne_zero (star (q - p))
    (by grw [ComplexPoint.im_star, norm_neg, (norm_im_sub_le hp hq).2, up_strip_width_add])
  --> key : IntegralLe (fun t => (fun z => (‖z‖ + (rexp (4 * |z.im|) - 1) / 2) ^ 1) ((series s).extend (ofSpace t - star (q - p)))) (up_strip_integral s (up_strip_total i - 1) 1 4)
  simp only [sub_add_eq_sub_sub_swap, odd]
  --> ⊢ IntegralLe (fun r => max 0 (rexp (c * -(seriesExt s (ofSpace r - star (q - p))).im) - 1)) …
  have m := cont.field.measurable (star (q - p))
  --> m : Measurable fun t => seriesExt s (ofSpace t - star (q - p))
  have int := ((key.const_mul zero_le_two).of_le
    fun _ => le_of_add_le_of_nonneg_left (both _) (le_max_left ..)).integrable
    (by fun_prop) fun _ => le_max_left ..
  --> int : Integrable (fun x => max 0 (rexp (c * -((series s).extend (ofSpace x - star (q - p))).im) - 1)) volume
  refine ⟨_, int, fun _ => le_rfl,
    (key.of_le fun t => ?_).of_mirror (z := (star (q - p)).re + (star (q - p)).re) int⟩
  --> t : Space
  --> ⊢ (max 0 (rexp (c * -((series s).extend (ofSpace t - star (q - p))).im) - 1) + max 0 (rexp (c * -((series s).extend (ofSpace ((star (q - p)).re + (star (q - p)).re - t) - star (q - p))).im) - 1)) / 2 ≤ (fun z => (‖z‖ + (rexp (4 * |z.im|) - 1) / 2) ^ 1) ((series s).extend (ofSpace t - star (q - p)))
  rw [ofSpace_mirror_sub, odd, star_star, neg_neg, div_le_iff₀' two_pos]
  --> ⊢ … + max 0 (rexp (c * (seriesExt s (ofSpace t - star (q - p))).im) - 1) ≤ 2 * …
  exact both _

end Contact

variable {A B : ComplexEnds} (hA : EndsInStrip (up_strip_width i 0) A)
  (hB : EndsInStrip (up_strip_width i 1) B)

include hA hB in
/-- The growth, if the corresponding ends are at least `a` and `b` apart. -/
theorem contactBound_le {a b : ℝ} (ha : a ∈ Set.Icc 0 ‖A.1.re - B.1.re‖)
    (hb : b ∈ Set.Icc 0 ‖A.2.re - B.2.re‖) : contactBound i A B ≤ up_joint_growth i a b :=
  sum_le_sum fun s hs => by
    --> ⊢ up_spin_growth i s * ‖pairPhase (seriesExt s) A B‖ ≤ up_spin_growth i s * rexp (up_contact i s a + up_contact i s b)
    have := up_spin_growth_nonneg H i s
    --> this : 0 ≤ up_spin_growth i s
    grw [norm_pairPhase, ← hi.abs_im_le H (mem_range.1 hs) hA.1 hB.1 ha, neg_le_abs,
      ← hi.abs_im_le H (mem_range.1 hs) hA.2 hB.2 hb, ← le_abs_self (seriesExt s (B.2 - _)).im]

include hA hB in
/-- The contacts take up little volume. -/
theorem integralLe_contactBound {x : ℝ} (hx : 0 ≤ x) :
    IntegralLe (fun r => max 0 ((contactBound i (shift r A) B + x) ^ 2 - (up_growth i + x) ^ 2))
      ((up_growth i + x) * up_contact_mass i) := by
  have g₀ := up_spin_growth_nonneg H i
  -- For each spin, the inequality of the means separates the two contacts.
  --> g₀ : ∀ (s : ℕ), 0 ≤ up_spin_growth i s
  have spin (s) (hs : s ∈ range 2) :
      IntegralLe (fun r => max 0 (‖pairPhase (seriesExt s) (shift r A) B‖ ^ 2 - 1))
        (up_strip_integral s (up_strip_total i - 1) 1 4) := by
    refine ((((hi.integralLe_exp H (c := -4) (mem_range.1 hs) hA.1 hB.1 (by simp)).add
      (hi.integralLe_exp H (c := 4) (mem_range.1 hs) hA.2 hB.2 (by simp))).const_mul
      one_half_pos.le).mono (by linarith)).of_le fun r => max_le (by positivity) ?_
    --> r : Space
    --> ⊢ … - 1 ≤ 1 / 2 * (max 0 (rexp (-4 * (seriesExt s (B.1 - (ofSpace r + A.1))).im) - 1) + max 0 (rexp (4 * (seriesExt s (B.2 - (ofSpace r + A.2))).im) - 1))
    have mean (a b : ℝ) : 2 * exp (a + b) ^ 2 ≤ exp (4 * a) + exp (4 * b) := by
      simp only [← Nat.cast_ofNat (R := ℝ) (n := 4), exp_nat_mul, exp_add]
      --> ⊢ 2 * (rexp a * rexp b) ^ 2 ≤ rexp a ^ OfNat.ofNat 4 + rexp b ^ OfNat.ofNat 4
      linarith [sq_nonneg (exp a ^ 2 - exp b ^ 2)]
    grw [norm_pairPhase, ← le_max_right, ← le_max_right, neg_mul_comm,
      (le_div_iff₀' two_pos).2 (mean _ _)]
    --> ⊢ (rexp (4 * -(seriesExt s (B.1 - (shift r A).1)).im) + rexp (4 * (seriesExt s (B.2 - (shift r A).2)).im)) / 2 - 1 ≤ 1 / 2 * (rexp (4 * -…) - 1 + …)
    linarith
  -- Cauchy–Schwarz adds up the spins.
  refine ((IntegralLe.sum fun s hs => (spin s hs).const_mul (g₀ s)).const_mul
    (add_nonneg (sum_nonneg fun s _ => g₀ s) hx)).of_le fun r => ?_
  --> r : Space
  --> ⊢ … ≤ (∑ i_1 ∈ range 2, up_spin_growth i i_1 + x) * ∑ i_1 ∈ range 2, up_spin_growth i i_1 * max 0 (‖pairPhase (seriesExt i_1) (shift r A) B‖ ^ 2 - 1)
  simp only [contactBound, up_growth, sum_range_succ, sum_range_zero, zero_add]
  --> ⊢ max 0 ((up_spin_growth i 0 * ‖pairPhase (seriesExt 0) (shift r A) B‖ + up_spin_growth i 1 * ‖pairPhase (seriesExt 1) (shift r A) B‖ + x) ^ 2 - (up_spin_growth i 0 + up_spin_growth i 1 + x) ^ 2) ≤ (up_spin_growth i 0 + up_spin_growth i 1 + x) * (up_spin_growth i 0 * max 0 (‖pairPhase (seriesExt 0) (shift r A) B‖ ^ 2 - 1) + up_spin_growth i 1 * max 0 (‖pairPhase (seriesExt 1) (shift r A) B‖ ^ 2 - 1))
  obtain ⟨ha, hb⟩ := And.intro (g₀ 0) (g₀ 1)
  --> ha : 0 ≤ up_spin_growth i 0;  hb : 0 ≤ up_spin_growth i 1
  generalize up_spin_growth i 0 = a, up_spin_growth i 1 = b, ‖pairPhase (seriesExt 0) _ B‖ = u,
    ‖pairPhase (seriesExt 1) _ B‖ = v at ha hb ⊢
  --> a b u v : ℝ;  ha : 0 ≤ a;  hb : 0 ≤ b
  --> ⊢ max 0 ((a * u + b * v + x) ^ 2 - (a + b + x) ^ 2) ≤ (a + b + x) * (a * max 0 (u ^ 2 - 1) + b * max 0 (v ^ 2 - 1))
  refine max_le (by positivity) ?_
  --> ⊢ (a * u + b * v + x) ^ 2 - (a + b + x) ^ 2 ≤ (a + b + x) * (a * max 0 (u ^ 2 - 1) + b * max 0 (v ^ 2 - 1))
  grw [← le_max_right, ← le_max_right]
  --> ⊢ (a * u + b * v + x) ^ 2 - (a + b + x) ^ 2 ≤ (a + b + x) * (a * (u ^ 2 - 1) + b * (v ^ 2 - 1))
  linear_combination a * b * sq_nonneg (u - v) + x * (a * sq_nonneg (u - 1) + b * sq_nonneg (v - 1))

variable (hC : ∀ k, 0 ≤ (series 2).dual.eval k)
include hC

include hA hB in
/-- The checker bounds the growth of the noise. -/
theorem logDamping_le : (logDamping (seriesExt 2) A B).re ≤ up_strip_noise i := by
  have pos (k) : 0 < 0.001 + 0.998 * up_strip_weight i k := by unfold up_strip_weight; /-> ⊢ 0 < 1e-3 + 0.998 * (↑(up_strip_rows i k) / ↑(up_strip_total i)) -/ positivity
  simp only [up_strip_noise, sum_range_succ, sum_range_zero, zero_add, up_noise_rise_eq]
  --> ⊢ (logDamping (seriesExt 2) A B).re ≤ (series 2).rise (up_strip_width i 0) / (1e-3 + 0.998 * up_strip_weight i 0) + (series 2).rise (up_strip_width i 1) / (1e-3 + 0.998 * up_strip_weight i 1)
  exact Radial.logDamping_le_div (H 2 (by decide)).width (pos 0) (pos 1)
    (by linarith [hi.weights]) hC hA hB

variable (hT : CostsHold) (lt : i < up_strips) (hp : p < up_spin_pairs)
include hT lt hp

theorem isTame :
    IsTame (seasOf (p / 2)) seriesExt (p % 2) (up_strip_width i 0) (up_strip_width i 1)
      (up_strip_noise i) fun s => up_strip_cost i p s s :=
  ⟨_, _, _, _, _, relativeSpin_pair hp, hi.weights, hi.biases H hT lt two_pos (spins_lt hp).1,
    hi.biases H hT lt one_lt_two (spins_lt hp).2, rfl, fun _ _ => (hi.logDamping_le H · · hC)⟩

include hA hB

/-- The checker bounds the two-body density matrix in a strip. -/
theorem norm_parts_le {c : ℂ} {g : ℝ} (hc : ‖c‖ ≤ g) :
    ‖jointPart (seasOf (p / 2)) seriesExt (p % 2) c A B‖ ≤
      up_pair_growth i p * exp (up_strip_cost i p (p % 2) (p % 2) 1) *
        ‖pairPhase (seriesExt (p % 2)) A B‖ + up_strip_factor i p * g ∧
    ‖distantPart (seasOf (p / 2)) seriesExt (p % 2) c A B‖ ≤
      up_pair_growth i p + up_strip_factor i p * g := by
  have := (hi.isTame H hC hT lt hp).norm_parts_le hA hB hc
  rwa [up_free_holes_eq i hp, mul_add] at this

/-- The checker bounds the `L²` norm of its connected part in a strip. -/
theorem outerNormLe {m : ℝ} (hm : ∀ s < 2, ∫ t, ‖complexKick (seriesExt s) B t - 1‖ ≤ m) :
    OuterNormLe volume (fun r => ‖continuation (seasOf (p / 2)) seriesExt (p % 2) 0 A (shift r B)‖)
      (up_growth_norm i m / up_spin_pairs) := by
  have cost (s) : up_strip_cost i p s s 3 = up_strip_cost i 0 s s 3 := by
    simp only [up_strip_cost, up_side_cost, Nat.mul_add_mod, ite_true]
  have holes := up_free_holes_eq i hp.pos
  --> holes : (seasOf (0 / 2) 0).holeSize (up_strip_width i 0) * (seasOf (0 / 2) (0 % 2)).holeSize (up_strip_width i 1) / ν ^ 2 = up_free_holes i 0
  simp only [Fermi.holeSize, seasOf, seaOf, up_sea_of, Nat.reduceDiv, mul_zero, add_zero,
    Nat.zero_mod, fermi_zero, one_pow, one_mul] at holes
  --> holes : holeSize (up_strip_width i 0) * holeSize (up_strip_width i 1) / ν ^ 2 = up_free_holes i 0
  have := (hi.isTame H hC hT lt hp).outerNormLe_continuation (continues_series H) hA hB hm
    (up_strip_width_add i ▸ hi.onStrip_endShare H (.inr rfl) le_rfl)
    (Radial.onStrip_norm_sq (F := series 2) (H 2 (by decide)).width (H 2 (by decide)).slope _)
  simp only [up_growth_norm, mul_left_comm _ (up_spin_pairs : ℝ), mul_assoc (up_spin_pairs : ℝ)]
  rw [holes, linkNorm, cost, cost, ← up_spin_density_eq] at this
  rwa [mul_div_cancel_left₀ _ (Nat.cast_ne_zero.2 hp.ne_zero)]

end IsStrip

end Jellium.Growth

end Jellium.Upper.Growth.Strips

section Jellium.Upper.Growth.Decay

/-!
# The `L²` norm of a function outside a ball

Two kinds of averaging are harmless. An average of translates only needs a larger ball, and it
commutes with convolutions. And the norm of a function with an axis doesn't depend on that axis, so
we may first take its root mean square over all axes.

`FallsOff` states such a bound for each whole *gap* `n` between the ball and the region of
integration. `Blurs` and `Swivels` describe the two kinds of average.

## The folder

The two-sided kick needs to know two things about its integrand.

* How it grows for complex ends. `Extension`, `Squares.py` and `Cells` bound the pair functions
  there, `Noise` and `Bias` the factors of the density matrix, and `Continuation` the whole.
  `Sizes.py` and `Strips` compute the constants.
* How it decays for real ends. `Spins` and `Apart` bound the residual at each point, with the angles
  of the kicks from `Clouds.py` and `Swing`. This file, `Tapers.py`, `Layers` and `Residual` bound
  its norm at large distances.
-/

open MeasureTheory Real Jellium.Math
open scoped Shortcuts RealInnerProductSpace ENNReal

namespace Jellium.Growth

variable {n : ℕ} {φ ψ Φ Ψ Ξ : Space → ℝ} {T : ℕ → ℝ} {a b c c' ℓ ℓ' : ℝ} {z ω : Space}

/-- The points at a distance of at least `n` from the ball of radius `ℓ`. -/
def beyond (ℓ : ℝ) (n : ℕ) : Set Space := {z | n = 0 ∨ n + ℓ ≤ ‖z‖}

theorem measurableSet_beyond (ℓ : ℝ) (n : ℕ) : MeasurableSet (beyond ℓ n) :=
  .union (.const _) (measurable_norm measurableSet_Ici)

/-- For every gap `n`, the `L²` norm of `φ` on `beyond ℓ n` is at most `T n`. -/
def FallsOff (φ : Space → ℝ) (ℓ : ℝ) (T : ℕ → ℝ) : Prop :=
  ∀ n, OuterNormLe (volume.restrict (beyond ℓ n)) φ (T n)

namespace FallsOff

variable (h : FallsOff φ ℓ T)
include h

theorem of_le (hψ : ∀ z, ψ z ≤ φ z) : FallsOff ψ ℓ T := fun n => (h n).of_le hψ

theorem whole : OuterNormLe volume φ (T 0) := (h 0).mono_measure (by simp [beyond])

theorem outside (ha : n + ℓ ≤ a) : OuterNormLe (volume.restrict (Metric.ball 0 a)ᶜ) φ (T n) :=
  (h n).mono_measure (Measure.restrict_mono_set _ fun _ hr => .inr (ha.trans (by simpa using hr)))

/-- Moving the centre by at most `ℓ'` enlarges the ball by that much. -/
theorem const_sub (hz : ‖z‖ ≤ ℓ') : FallsOff (fun r => φ (z - r)) (ℓ + ℓ') T :=
  fun n => ((h n).comp ((Measure.measurePreserving_sub_left _ z).restrict_preimage
      (measurableSet_beyond _ _))).mono_measure <|
    Measure.restrict_mono_set _ fun r => .imp_right fun hr => by linarith [norm_le_insert z r]

theorem neg : FallsOff (fun r => φ (-r)) ℓ T := by simpa using h.const_sub norm_zero.le

theorem sub_const (hz : ‖z‖ ≤ ℓ') : FallsOff (fun r => φ (r - z)) (ℓ + ℓ') T := by
  simpa only [neg_sub] using h.neg.const_sub hz

theorem add_const (hz : ‖z‖ ≤ ℓ') : FallsOff (fun r => φ (r + z)) (ℓ + ℓ') T := by
  simpa only [sub_neg_eq_add] using h.sub_const ((norm_neg z).trans_le hz)

end FallsOff

/-- The `L²` tails of a power of a taper. -/
theorem _root_.Jellium.Math.Taper.decays (T : Taper) {m p : ℕ} (hm : 0 < m) (hp : p ≠ 0) :
    FallsOff (T.eval (1 / m) · ^ p) 0 fun n => √((T.pow (p * 2)).mass (1 / m) (n * m)) :=
  fun n => by
    --> ⊢ OuterNormLe (volume.restrict (beyond 0 n)) (fun x => T.eval (1 / ↑m) x ^ p) ((fun n => √((T.pow (p * 2)).mass (1 / ↑m) (n * m))) n)
    refine (((T.pow _).integralLe_outside (by positivity) _).of_le fun z => ?_).outerNormLe_on
      (measurableSet_beyond 0 n) (by fun_prop)
    --> z : Space
    --> ⊢ (beyond 0 n).indicator (fun x => (T.eval (1 / ↑m) x ^ p) ^ 2) z ≤ {z | ↑(n * m) * (1 / ↑m) ≤ ‖z‖}.indicator ((T.pow (p * 2)).eval (1 / ↑m)) z
    rw [show beyond 0 n = {z | (n * m : ℕ) * (1 / m) ≤ ‖z‖} by
      ext; /-> ⊢ x✝ ∈ beyond 0 n ↔ x✝ ∈ {z | ↑(n * m) * (1 / ↑m) ≤ ‖z‖} -/ simp +contextual [beyond, hm.ne']]
    --> ⊢ … (fun x => (T.eval (1 / ↑m) x ^ p) ^ 2) z ≤ {z | ↑(n * m) * (1 / ↑m) ≤ ‖z‖}.indicator ((T.pow (p * 2)).eval (1 / ↑m)) z
    exact Set.indicator_le_indicator ((pow_mul ..).ge.trans (T.eval_pow_le (by omega)))

/-! ### Averages of translates -/

/-- Jensen's inequality for a power. -/
theorem pow_lintegral_le {X : Type} [MeasurableSpace X] {μ : Measure X} [IsProbabilityMeasure μ]
    {F : X → ℝ≥0∞} (hF : Measurable F) (n : ℕ) : (∫⁻ x, F x ∂μ) ^ n ≤ ∫⁻ x, F x ^ n ∂μ := by
  obtain rfl | hn := n.eq_zero_or_pos
  --> ⊢ (∫⁻ (x : X), F x ∂μ) ^ 0 ≤ ∫⁻ (x : X), F x ^ 0 ∂μ
  · simp
  --> hn : n > 0
  simpa [eLpNorm', ENNReal.le_rpow_inv_iff, hn] using
    eLpNorm'_le_eLpNorm'_of_exponent_le one_pos (Nat.one_le_cast.2 hn) μ hF.aestronglyMeasurable

/-- `φ` is at most `c` times an average of translates of `Φ`, by vectors no longer than `ℓ`. -/
inductive Blurs (φ : Space → ℝ) (c ℓ : ℝ) (Φ : Space → ℝ) : Prop
  | intro {X : Type} [MeasureSpace X] [IsProbabilityMeasure (volume : Measure X)] (y : X → Space)
    (F : Space → ℝ≥0∞) : 0 ≤ c → Measurable y → (∀ x, ‖y x‖ ≤ ℓ) → Measurable F →
      (∀ z, 0 ≤ Φ z ∧ F z ≤ .ofReal (Φ z)) → (∀ z, ‖φ z‖ₑ ≤ .ofReal c * ∫⁻ x, F (z - y x)) →
      Blurs φ c ℓ Φ

namespace Blurs

/-- The average of translates may run over any parameter. -/
theorem of_le_integral {X : Type} [MeasureSpace X] [IsProbabilityMeasure (volume : Measure X)]
    {y : X → Space} (hc : 0 ≤ c) (hy : Measurable y) (hℓ : ∀ x, ‖y x‖ ≤ ℓ) (hΦ : Measurable Φ)
    (h₀ : ∀ z, 0 ≤ Φ z) (h : ∀ z, |φ z| ≤ c * ∫ x, Φ (z - y x)) : Blurs φ c ℓ Φ :=
  ⟨y, _, hc, hy, hℓ, hΦ.enorm, fun z => ⟨h₀ z, (enorm_eq_ofReal (h₀ z)).le⟩, fun z => by
    --> ⊢ ‖φ z‖ₑ ≤ ENNReal.ofReal c * ∫⁻ (x : X), ‖Φ (z - y x)‖ₑ
    grw [enorm_eq_ofReal_abs, h, ENNReal.ofReal_mul hc, ← enorm_integral_le_lintegral_enorm,
      ← ofReal_le_enorm]⟩

theorem mono : Blurs φ c ℓ Φ → (∀ z, Φ z ≤ Ψ z) → Blurs φ c ℓ Ψ := by
  rintro ⟨y, F, hc, hy, hℓ, hF, hΦ, h⟩ le
  --> X✝ : Type;  y : X✝ → Space;  F : Space → ℝ≥0∞;  hc : 0 ≤ c;  hy : Measurable y
  --> hℓ : ∀ (x : X✝), ‖y x‖ ≤ ℓ;  hF : Measurable F
  --> hΦ : ∀ (z : Space), 0 ≤ Φ z ∧ F z ≤ ENNReal.ofReal (Φ z)
  --> h : ∀ (z : Space), ‖φ z‖ₑ ≤ ENNReal.ofReal c * ∫⁻ (x : X✝), F (z - y x)
  --> le : ∀ (z : Space), Φ z ≤ Ψ z
  exact ⟨y, F, hc, hy, hℓ, hF,
    fun z => (hΦ z).imp (le z).trans' (ENNReal.ofReal_le_ofReal (le z)).trans', h⟩

theorem pow (n : ℕ) : Blurs φ c ℓ Φ → Blurs (φ · ^ n) (c ^ n) ℓ (Φ · ^ n) := by
  rintro ⟨y, F, hc, hy, hℓ, hF, hΦ, h⟩
  --> X✝ : Type;  y : X✝ → Space;  F : Space → ℝ≥0∞;  hc : 0 ≤ c;  hy : Measurable y
  --> hℓ : ∀ (x : X✝), ‖y x‖ ≤ ℓ;  hF : Measurable F
  --> hΦ : ∀ (z : Space), 0 ≤ Φ z ∧ F z ≤ ENNReal.ofReal (Φ z)
  --> h : ∀ (z : Space), ‖φ z‖ₑ ≤ ENNReal.ofReal c * ∫⁻ (x : X✝), F (z - y x)
  refine ⟨y, _, pow_nonneg hc n, hy, hℓ, hF.pow_const n, fun z => ⟨pow_nonneg (hΦ z).1 n, ?_⟩,
    fun z => ?_⟩
  --> z : Space  ⊢ F z ^ n ≤ ENNReal.ofReal (Φ z ^ n)
  · grw [ENNReal.ofReal_pow (hΦ z).1, (hΦ z).2]
  --> z : Space  ⊢ ‖φ z ^ n‖ₑ ≤ ENNReal.ofReal (c ^ n) * ∫⁻ (x : X✝), F (z - y x) ^ n
  · grw [enorm_pow, h, mul_pow, pow_lintegral_le (by fun_prop), ENNReal.ofReal_pow hc]

/-- The convolution of two averages is an average of convolutions. -/
theorem convolve :
    Blurs φ c ℓ Φ → Blurs ψ c' ℓ' Ψ → 0 ≤ a →
    (∀ r, IntegralLe (fun z => a * (Φ z * Ψ (z - r))) (Ξ r)) →
    Blurs (fun r => a * ∫ z, φ z * ψ (z - r)) (c * c') (ℓ + ℓ') Ξ := by
  rintro @⟨X, _, _, y, F, hc, hy, hℓ, hF, hΦ, h⟩ @⟨X', _, _, y', G, hc', hy', hℓ', hG, hΨ, h'⟩ ha H
  --> X : Type;  y : X → Space;  F : Space → ℝ≥0∞;  hc : 0 ≤ c;  hy : Measurable y
  --> hℓ : ∀ (x : X), ‖y x‖ ≤ ℓ;  hF : Measurable F
  --> hΦ : ∀ (z : Space), 0 ≤ Φ z ∧ F z ≤ ENNReal.ofReal (Φ z)
  --> h : ∀ (z : Space), ‖φ z‖ₑ ≤ ENNReal.ofReal c * ∫⁻ (x : X), F (z - y x);  X' : Type;  y' : X' → Space
  --> G : Space → ℝ≥0∞;  hc' : 0 ≤ c';  hy' : Measurable y';  hℓ' : ∀ (x : X'), ‖y' x‖ ≤ ℓ'
  --> hG : Measurable G;  hΨ : ∀ (z : Space), 0 ≤ Ψ z ∧ G z ≤ ENNReal.ofReal (Ψ z)
  --> h' : ∀ (z : Space), ‖ψ z‖ₑ ≤ ENNReal.ofReal c' * ∫⁻ (x : X'), G (z - y' x);  ha : 0 ≤ a
  --> H : ∀ (r : Space), IntegralLe (fun z => a * (Φ z * Ψ (z - r))) (Ξ r)
  refine ⟨fun x : X × X' => y x.1 - y' x.2, fun r => .ofReal a * ∫⁻ z, F z * G (z - r),
    mul_nonneg hc hc', by fun_prop, fun _ => norm_sub_le_of_le (hℓ _) (hℓ' _), by fun_prop,
    fun r => ?_, fun r => ?_⟩
  --> r : Space  ⊢ 0 ≤ Ξ r ∧ ENNReal.ofReal a * ∫⁻ (z : Space), F z * G (z - r) ≤ ENNReal.ofReal (Ξ r)
  · obtain ⟨g, hg, le, total⟩ := H r
    --> g : Space → ℝ;  hg : Integrable g volume
    --> le : ∀ (t : Space), (fun z => a * (Φ z * Ψ (z - r))) t ≤ g t;  total : ∫ (t : Space), g t ≤ Ξ r
    have h₀ (z) := (mul_nonneg ha (mul_nonneg (hΦ _).1 (hΨ _).1)).trans (le z)
    --> h₀ : ∀ (z : Space), 0 ≤ g z
    grw [← total, ofReal_integral_eq_lintegral_ofReal hg (.of_forall h₀), lintegral_const_mul_le]
    --> ⊢ 0 ≤ ∫ (t : Space), g t ∧ ∫⁻ (a_1 : Space), ENNReal.ofReal a * (F a_1 * G (a_1 - r)) ≤ ∫⁻ (x : Space), ENNReal.ofReal (g x) ∂volume
    refine ⟨integral_nonneg h₀, lintegral_mono fun z => ?_⟩
    --> z : Space  ⊢ ENNReal.ofReal a * (F z * G (z - r)) ≤ ENNReal.ofReal (g z)
    grw [← le, ENNReal.ofReal_mul ha, ENNReal.ofReal_mul (hΦ _).1, (hΦ _).2, (hΨ _).2]
  -- The product of the two averages is an average over pairs of translations.
  --> r : Space
  --> ⊢ ‖a * ∫ (z : Space), φ z * ψ (z - r)‖ₑ ≤ ENNReal.ofReal (c * c') * ∫⁻ (x : X × X'), ENNReal.ofReal a * ∫⁻ (z : Space), F z * G (z - (r - (y x.1 - y' x.2)))
  have key (z) : ‖φ z * ψ (z - r)‖ₑ ≤
      .ofReal (c * c') * ∫⁻ x : X × X', F (z - y x.1) * G (z - r - y' x.2) := by
    grw [enorm_mul, h, h', mul_mul_mul_comm, ← lintegral_prod_mul (by fun_prop) (by fun_prop),
      ENNReal.ofReal_mul hc, Measure.volume_eq_prod]
  grw [enorm_mul, enorm_eq_ofReal ha, enorm_integral_le_lintegral_enorm, lintegral_mono key]
  --> ⊢ ENNReal.ofReal a * ∫⁻ (a : Space), ENNReal.ofReal (c * c') * ∫⁻ (x : X × X'), F (a - y x.1) * G (a - r - y' x.2) ≤ …
  simp only [lintegral_const_mul' _ _ ENNReal.ofReal_ne_top]
  --> ⊢ ENNReal.ofReal a * (ENNReal.ofReal (c * c') * ∫⁻ (a : Space) (x : X × X'), F (a - y x.1) * G (a - r - y' x.2)) ≤ ENNReal.ofReal (c * c') * (ENNReal.ofReal a * ∫⁻ (a : X × X') (z : Space), F z * G (z - (r - (y a.1 - y' a.2))))
  rw [mul_left_comm, lintegral_lintegral_swap (Measurable.aemeasurable (by fun_prop))]
  --> ⊢ ENNReal.ofReal (c * c') * (ENNReal.ofReal a * ∫⁻ (y_1 : X × X') (x : Space), F (x - y y_1.1) * G (x - r - y' y_1.2)) ≤ …
  gcongr _ * (_ * ∫⁻ x, ?_) with x
  --> x : X × X'
  --> ⊢ ∫⁻ (x_1 : Space), F (x_1 - y x.1) * G (x_1 - r - y' x.2) ≤ ∫⁻ (z : Space), F z * G (z - (r - (y x.1 - y' x.2)))
  exact (lintegral_sub_right_eq_self _ (y x.1)).le.trans' (lintegral_congr fun z => by abel_nf).le

/-- Blurring multiplies a bound on the integral by at most the total weight `c`. -/
theorem integral_le : Blurs φ c ℓ Φ → IntegralLe Φ a → ∫ z, φ z ≤ c * a := by
  rintro ⟨y, F, hc, hy, -, hF, hΦ, h⟩ ⟨g, hg, le, total⟩
  --> X✝ : Type;  y : X✝ → Space;  F : Space → ℝ≥0∞;  hc : 0 ≤ c;  hy : Measurable y;  hF : Measurable F
  --> hΦ : ∀ (z : Space), 0 ≤ Φ z ∧ F z ≤ ENNReal.ofReal (Φ z)
  --> h : ∀ (z : Space), ‖φ z‖ₑ ≤ ENNReal.ofReal c * ∫⁻ (x : X✝), F (z - y x);  g : Space → ℝ
  --> hg : Integrable g volume;  le : ∀ (t : Space), Φ t ≤ g t;  total : ∫ (t : Space), g t ≤ a
  have h₀ (z) := (hΦ z).1.trans (le z)
  --> h₀ : ∀ (z : Space), 0 ≤ g z
  grw [← total, ← ENNReal.ofReal_le_ofReal_iff (mul_nonneg hc (integral_nonneg h₀)),
    ENNReal.ofReal_mul hc, ofReal_integral_eq_lintegral_ofReal hg (.of_forall h₀),
    ofReal_le_enorm (∫ z, φ z), enorm_integral_le_lintegral_enorm, lintegral_mono h,
    lintegral_const_mul' _ _ ENNReal.ofReal_ne_top,
    lintegral_lintegral_swap (Measurable.aemeasurable (by fun_prop))]
  --> ⊢ ENNReal.ofReal c * ∫⁻ (y_1 : X✝) (x : Space), F (x - y y_1) ≤ ENNReal.ofReal c * ∫⁻ (x : Space), ENNReal.ofReal (g x) ∂volume
  exact mul_le_mul' le_rfl <| lintegral_le_const <| .of_forall fun _ =>
    (lintegral_sub_right_eq_self F _).trans_le (lintegral_mono fun z => by grw [(hΦ z).2, le])

/-- Minkowski's inequality: averaging short translates only shifts the tail. -/
theorem decays : Blurs φ c ℓ Φ → FallsOff Φ 0 T → FallsOff φ ℓ (c * T ·) := by
  rintro ⟨y, F, hc, hy, hℓ, hF, hΦ, h⟩ H n
  --> X✝ : Type;  y : X✝ → Space;  F : Space → ℝ≥0∞;  hc : 0 ≤ c;  hy : Measurable y
  --> hℓ : ∀ (x : X✝), ‖y x‖ ≤ ℓ;  hF : Measurable F
  --> hΦ : ∀ (z : Space), 0 ≤ Φ z ∧ F z ≤ ENNReal.ofReal (Φ z)
  --> h : ∀ (z : Space), ‖φ z‖ₑ ≤ ENNReal.ofReal c * ∫⁻ (x : X✝), F (z - y x);  H : FallsOff Φ 0 T;  n : ℕ
  --> ⊢ OuterNormLe (volume.restrict (beyond ℓ n)) φ ((fun x => c * T x) n)
  refine ⟨mul_nonneg hc (H n).1, _, Measurable.aemeasurable (by fun_prop),
    fun z => (ofReal_le_enorm _).trans (h z), ?_⟩
  --> ⊢ ∫⁻ (r : Space) in beyond ℓ n, (ENNReal.ofReal c * ∫⁻ (x : X✝), F (r - y x)) ^ 2 ∂volume ≤ ENNReal.ofReal ((fun x => c * T x) n) ^ 2
  simp only [ENNReal.ofReal_mul hc, mul_pow]
  --> ⊢ ∫⁻ (r : Space) in beyond ℓ n, ENNReal.ofReal c ^ 2 * (∫⁻ (x : X✝), F (r - y x)) ^ 2 ∂volume ≤ ENNReal.ofReal c ^ 2 * ENNReal.ofReal (T n) ^ 2
  grw [lintegral_const_mul' _ _ (by finiteness),
    lintegral_mono fun _ => pow_lintegral_le (by fun_prop) 2,
    lintegral_lintegral_swap (Measurable.aemeasurable (by fun_prop))]
  --> ⊢ ENNReal.ofReal c ^ 2 * ∫⁻ (y_1 : X✝), ∫⁻ (x : Space) in beyond ℓ n, F (x - y y_1) ^ 2 ∂volume ≤ …
  exact mul_le_mul' le_rfl <| lintegral_le_const <| .of_forall fun x =>
    (lintegral_mono fun _ => pow_le_pow_left' (hΦ _).2 2).trans
      (zero_add ℓ ▸ H.sub_const (hℓ x) n).lintegral_le

end Blurs

/-! ### Averages over an axis -/

/-- The even moments of a cosine on the sphere. -/
theorem integral_inner_pow (z : Space) (p : ℕ) :
    ∫ ω, ⟪z, ω⟫ ^ (p * 2) ∂sphereMeasure = 4 * π * ‖z‖ ^ (p * 2) / (2 * p + 1) := by
  obtain ⟨n, hn, e⟩ := exists_unit_smul z
  --> n : Space;  hn : ‖n‖ = 1;  e : ‖z‖ • n = z
  have := integral_comp_inner (f := fun t => (t ^ (p * 2) : ℝ)) (by fun_prop) hn
  --> this : ∫ (ω : Space), ↑(⟪n, ω⟫ ^ (p * 2)) ∂sphereMeasure = 2 * ↑π * ∫ (t : ℝ) in -1..1, ↑(t ^ (p * 2))
  rw [integral_complex_ofReal, intervalIntegral.integral_ofReal, integral_pow] at this
  --> this : ↑(∫ (x : Space), ⟪n, x⟫ ^ (p * 2) ∂sphereMeasure) = 2 * ↑π * ↑((1 ^ (p * 2 + 1) - (-1) ^ (p * 2 + 1)) / (↑(p * 2) + 1))
  generalize ‖z‖ = r at e
  --> r : ℝ;  e : r • n = z
  --> ⊢ ∫ (ω : Space), ⟪z, ω⟫ ^ (p * 2) ∂sphereMeasure = 4 * π * r ^ (p * 2) / (2 * ↑p + 1)
  simp only [← e, real_inner_smul_left, mul_pow, integral_const_mul]
  --> ⊢ r ^ (p * 2) * ∫ (a : Space), ⟪n, a⟫ ^ (p * 2) ∂sphereMeasure = 4 * π * r ^ (p * 2) / (2 * ↑p + 1)
  refine Complex.ofReal_injective ?_
  --> ⊢ ↑(r ^ (p * 2) * ∫ (a : Space), ⟪n, a⟫ ^ (p * 2) ∂sphereMeasure) = ↑(4 * π * r ^ (p * 2) / (2 * ↑p + 1))
  simp only [Complex.ofReal_mul, this, pow_succ, (even_two.mul_left p).neg_pow]
  --> ⊢ ↑(r ^ (p * 2)) * (2 * ↑π * ↑((1 ^ (p * 2) * 1 - 1 ^ (p * 2) * -1) / (↑(p * 2) + 1))) = …
  push_cast; /-> ⊢ ↑r ^ (p * 2) * (2 * ↑π * (… / (↑p * 2 + 1))) = 4 * ↑π * ↑r ^ (p * 2) / (2 * ↑p + 1) -/ ring

/-- The function `f ω` turns with its axis `ω`. Its root mean square over these is at most `b Φ`. -/
structure Swivels (f : Space → Space → ℝ) (b : ℝ) (Φ : Space → ℝ) : Prop where
  measurable : Measurable f.uncurry
  nonneg : 0 ≤ b ∧ ∀ ω z, 0 ≤ f ω z
  turn : ∀ (U : Space ≃ₗᵢ[ℝ] Space) ω z, f (U ω) (U z) = f ω z
  below : ∀ z, OuterNormLe sphereMeasure (f · z) (√(4 * π) * (b * Φ z))

namespace Swivels

variable {f : Space → Space → ℝ} (H : Swivels f b Φ)
include H

/-- Convolution with a radial function commutes with rotations. -/
theorem convolve {U : Taper} {h : ℝ} (ha : 0 ≤ a)
    (hΞ : ∀ r, IntegralLe (fun z => a * (Φ z * U.eval h (z - r))) (Ξ r)) :
    Swivels (fun ω r => ∫ z, a * (f ω z * U.eval h (z - r))) b Ξ := by
  have hm := H.measurable
  --> hm : Measurable (Function.uncurry f)
  have h₀ (ω z r) := mul_nonneg ha (mul_nonneg (H.nonneg.2 ω z) (U.eval_nonneg (h := h) (z := r)))
  --> h₀ : ∀ (ω z r : Space), 0 ≤ a * (f ω z * U.eval h r)
  refine ⟨(StronglyMeasurable.integral_prod_right
      (Measurable.stronglyMeasurable (by fun_prop))).measurable,
    ⟨H.nonneg.1, fun _ _ => integral_nonneg fun _ => h₀ ..⟩, fun V ω r => ?_, fun r => ?_⟩
  --> V : Space ≃ₗᵢ[ℝ] Space;  ω r : Space
  --> ⊢ ∫ (z : Space), a * (f (V ω) z * U.eval h (z - V r)) = ∫ (z : Space), a * (f ω z * U.eval h (z - r))
  · rw [← integral_comp V]
    --> ⊢ ∫ (x : Space), a * (f (V ω) (V x) * U.eval h (V x - V r)) = ∫ (z : Space), a * (f ω z * U.eval h (z - r))
    simp only [H.turn, ← map_sub, U.eval_congr (V.norm_map _)]
  --> r : Space
  --> ⊢ OuterNormLe sphereMeasure (fun x => ∫ (z : Space), a * (f x z * U.eval h (z - r))) (√(4 * π) * (b * Ξ r))
  obtain ⟨g, hg, le, total⟩ := ((hΞ r).const_mul H.nonneg.1).const_mul (sqrt_nonneg (4 * π))
  --> g : Space → ℝ;  hg : Integrable g volume
  --> le : ∀ (t : Space), (fun x => √(4 * π) * (b * (a * (Φ x * U.eval h (x - r))))) t ≤ g t
  --> total : ∫ (t : Space), g t ≤ √(4 * π) * (b * Ξ r)
  exact (OuterNormLe.integral
    (fun z => ((((H.below z).const_mul (U.eval_nonneg (h := h) (z := z - r))).of_le
      fun _ => (mul_comm ..).le).const_mul ha).mono (by linarith [le z])) hg
    (fun _ _ => h₀ ..) (by fun_prop)).mono total

/-- The norm of the tail is the same for all axes, so their mean square bounds it. -/
theorem decays (h : FallsOff Φ 0 T) (hω : ‖ω‖ = 1) : FallsOff (f ω) 0 (b * T ·) := fun n => by
  --> ⊢ OuterNormLe (volume.restrict (beyond 0 n)) (f ω) ((fun x => b * T x) n)
  have hm := H.measurable
  --> hm : Measurable (Function.uncurry f)
  replace h := ((h n).const_mul H.nonneg.1)
  --> h : OuterNormLe (volume.restrict (beyond 0 n)) (fun x => b * Φ x) (b * T n)
  refine ⟨h.1, _, hm.of_uncurry_left.ennreal_ofReal.aemeasurable, fun _ => le_rfl, ?_⟩
  --> ⊢ ∫⁻ (r : Space) in beyond 0 n, ENNReal.ofReal (f ω r) ^ 2 ∂volume ≤ ENNReal.ofReal ((fun x => b * T x) n) ^ 2
  have key := (lintegral_mono fun z => (H.below z).lintegral_le).trans
    (h.const_mul (sqrt_nonneg _)).lintegral_le
  --> key : ∫⁻ (a : Space) in beyond 0 n, ∫⁻ (r : Space), ENNReal.ofReal (f r a) ^ 2 ∂sphereMeasure ∂volume ≤ ENNReal.ofReal (√(4 * π) * (b * T n)) ^ 2
  have area : sphereMeasure.real .univ = 4 * π := by simpa using integral_inner_pow 0 0
  rw [lintegral_lintegral_swap (Measurable.aemeasurable (by fun_prop)),
    lintegral_congr_ae (g := fun _ => ∫⁻ z in beyond 0 n, .ofReal (f ω z) ^ 2)
      (ae_sphere.mono fun ω' hω' => ?_),
    lintegral_const, ← ofReal_measureReal, area, mul_comm, ENNReal.ofReal_mul (sqrt_nonneg _),
    mul_pow, ← ENNReal.ofReal_pow (sqrt_nonneg _), sq_sqrt (by positivity)] at key
  --> key : ENNReal.ofReal (4 * π) * ∫⁻ (z : Space) in beyond 0 n, ENNReal.ofReal (f ω z) ^ 2 ≤ ENNReal.ofReal (4 * π) * ENNReal.ofReal (b * T n) ^ 2
  · exact (ENNReal.mul_le_mul_iff_right (by positivity) ENNReal.ofReal_ne_top).1 key
  -- A reflection takes `ω` to any other axis.
  --> key : ∫⁻ (y : Space), ∫⁻ (x : Space) in beyond 0 n, ENNReal.ofReal (f y x) ^ 2 ∂volume ∂sphereMeasure ≤ …
  --> ω' : Space;  hω' : ‖ω'‖ = 1
  --> ⊢ ∫⁻ (x : Space) in beyond 0 n, ENNReal.ofReal (f ω' x) ^ 2 ∂volume = (fun x => ∫⁻ (z : Space) in beyond 0 n, ENNReal.ofReal (f ω z) ^ 2) ω'
  obtain ⟨V, rfl⟩ : ∃ V : Space ≃ₗᵢ[ℝ] Space, V ω = ω' :=
    ⟨_, Submodule.reflection_sub (hω.trans hω'.symm)⟩
  --> ⊢ ∫⁻ (x : Space) in beyond 0 n, ENNReal.ofReal (f (V ω) x) ^ 2 ∂volume = … (V ω)
  refine (V.measurePreserving.setLIntegral_comp_preimage (measurableSet_beyond 0 n)
    (by fun_prop)).symm.trans ?_
  --> ⊢ ∫⁻ (a : Space) in ⇑V ⁻¹' beyond 0 n, ENNReal.ofReal (f (V ω) (V a)) ^ 2 ∂volume = …
  simp only [H.turn, beyond, Set.preimage_ofPred_eq, V.norm_map]

end Swivels

end Jellium.Growth

end Jellium.Upper.Growth.Decay

section Jellium.Upper.Growth.FreeHole

/-!
# The exchange hole of the free sea, and its majorants

Around an electron, the density of its own spin is lowered by the fraction `freeHoleDensity 1 z = (3
(sin r - r cos r) / r³)²`, where `r = ‖z‖`. This falls like `1 /
r⁴`, so a taper can bound it (`Taper.freeHoleDensity_le`).

We say that a hole *sees* the mean of `|v - 1| ^ p` in its density, for a kick `v`. That measures
how much the kick can disturb it.
-/

open MeasureTheory Finset Real Numerics Jellium.Kick Jellium.Math
open scoped Shortcuts

namespace Jellium.Growth

variable {kF : ℝ} {ℓ : ℝ}

/-- What a hole of normalised density `φ` sees of power `p` of the kick `v`. -/
noncomputable def seen (p : ℕ) (v : Space → ℂ) (φ : Space → ℝ) : ℝ := ν * ∫ z, ‖v z - 1‖ ^ p * φ z

/-- The density of the hole at the origin of a free sea, relative to that of the larger sea. -/
noncomputable def freeHoleDensity (kF : ℝ) (z : Space) : ℝ := (fermiKernel kF z / ν) ^ 2

theorem freeHoleDensity_le_one [IsFermi kF] (z : Space) : freeHoleDensity kF z ≤ 1 :=
  (sq_le_one_iff_abs_le_one _).2 <| by
    --> ⊢ |fermiKernel kF z / ν| ≤ 1
    rw [abs_div, abs_of_pos ν_pos, div_le_one ν_pos]
    --> ⊢ |fermiKernel kF z| ≤ ν
    exact (abs_fermiKernel_le ..).trans fermiKernel_zero_le

/-- A smaller sea has a wider and shallower hole. -/
theorem freeHoleDensity_eq_mul (hk : 0 < kF) (z : Space) :
    freeHoleDensity kF z = (kF ^ 3) ^ 2 * freeHoleDensity 1 (kF • z) := by
  rw [freeHoleDensity, freeHoleDensity, fermiKernel_dilate hk.le, mul_div_assoc, mul_pow]

/-- The envelope of the exchange hole. -/
theorem freeHoleDensity_le_of_le {z : Space} {N : ℝ} (h₀ : 0 < ℓ) (h : ℓ ≤ ‖z‖)
    (hN : |sin ‖z‖ - ‖z‖ * cos ‖z‖| ≤ N) : freeHoleDensity 1 z ≤ (3 * N / ℓ ^ 3) ^ 2 := …  -- left out, as it's much like another proof

/-- The checker's step function lies above the exchange hole. -/
theorem freeHoleDensity_le_bound {h : ℝ} (hh : 0 < h) (z : Space) :
    freeHoleDensity 1 z ≤ up_free_bound h (layerOf h z) := …  -- left out, as it's much like another proof

/-- At large distances, the hole of any sea is below the envelope of that of the larger one. -/
theorem freeHoleDensity_le_envelope [IsFermi kF] {z : Space} (hk : 0 < kF) (hz : 0 < ‖z‖) :
    freeHoleDensity kF z ≤ (3 * (1 + ‖z‖) / ‖z‖ ^ 3) ^ 2 := by
  have scale := norm_smul_of_nonneg hk.le z
  --> scale : ‖kF • z‖ = kF * ‖z‖
  grw [freeHoleDensity_eq_mul hk, freeHoleDensity_le_of_le (N := 1 + ‖z‖) (mul_pos hk hz) scale.ge]
  --> ⊢ (kF ^ 3) ^ 2 * (3 * (1 + ‖z‖) / (kF * ‖z‖) ^ 3) ^ 2 ≤ (3 * (1 + ‖z‖) / ‖z‖ ^ 3) ^ 2
  · exact le_of_eq (by field)
  --> ⊢ |sin ‖kF • z‖ - ‖kF • z‖ * cos ‖kF • z‖| ≤ 1 + ‖z‖
  grw [abs_sub, abs_mul, abs_sin_le_one, abs_cos_le_one, abs_norm, scale, IsFermi.le_one (kF := kF)]
  --> ⊢ 1 + 1 * ‖z‖ * 1 ≤ 1 + ‖z‖
  simp

/-- A taper dominates the exchange hole, if it does so on finer layers and at its edge `ℓ`. -/
theorem _root_.Jellium.Math.Taper.freeHoleDensity_le (T : Taper) [IsFermi kF] {h : ℝ} (hk : 0 < kF)
    (hh : 0 < h) (layers : ∀ j < (T.last + 1) * 16,
      (kF ^ 3) ^ 2 * up_free_bound (kF * (h / 16)) j ≤ T.value (j / 16))
    (edge : (T.last + 1) * h = ℓ) (tail : (3 * (1 + ℓ) / ℓ ^ 3) ^ 2 ≤ T.value T.last) (z : Space) :
    freeHoleDensity kF z ≤ T.eval h z := by
  obtain ⟨hz, e⟩ | ⟨t, ht, hz, e⟩ := T.eval_cases hh z <;> refine e.trans_ge ?_
  --> hz : layerOf h z < T.last + 1;  e : T.eval h z = T.value (layerOf h z)
  --> ⊢ freeHoleDensity kF z ≤ T.value (layerOf h z)
  · have finer : layerOf h z = layerOf (kF * (h / 16)) (kF • z) / 16 := by
      rw [layerOf, layerOf, norm_smul_of_nonneg hk.le, ← Nat.floor_div_ofNat]
      --> ⊢ ⌊‖z‖ / h⌋₊ = ⌊kF * ‖z‖ / (kF * (h / 16)) / 16⌋₊
      exact congrArg _ (by field)
    rw [finer] at hz ⊢
    --> hz : layerOf (kF * (h / 16)) (kF • z) / 16 < T.last + 1
    --> ⊢ freeHoleDensity kF z ≤ T.value (layerOf (kF * (h / 16)) (kF • z) / 16)
    grw [freeHoleDensity_eq_mul hk, freeHoleDensity_le_bound (h := kF * (h / 16)) (by positivity)]
    --> ⊢ (kF ^ 3) ^ 2 * up_free_bound (kF * (h / 16)) (layerOf (kF * (h / 16)) (kF • z)) ≤ …
    exact layers _ (Nat.lt_mul_of_div_lt hz (by decide))
  --> t : ℝ;  ht : t ≥ 1;  hz : t * ((↑T.last + 1) * h) = ‖z‖;  e : T.eval h z = T.value T.last / t ^ 4
  --> ⊢ freeHoleDensity kF z ≤ T.value T.last / t ^ 4
  have h₀ : 0 < ℓ := edge ▸ by positivity
  rw [edge] at hz
  --> hz : t * ℓ = ‖z‖
  grw [freeHoleDensity_le_envelope hk (hz ▸ by positivity), ← tail, ← hz,
    show 1 + t * ℓ ≤ t + t * ℓ by gcongr]
  --> ⊢ (3 * (t + t * ℓ) / (t * ℓ) ^ 3) ^ 2 ≤ (3 * (1 + ℓ) / ℓ ^ 3) ^ 2 / t ^ 4
  exact le_of_eq (by field)

end Jellium.Growth

end Jellium.Upper.Growth.FreeHole

section Jellium.Upper.Growth.Swing

/-!
# How much a pair function can change over a given distance

That is the largest angle of a dipole's kick, which we call its *swing*. The slope of `J` bounds it
for short dipoles, and the total variation of `J` for long ones. In between we use a family of
straight lines (`HasCells.abs_sub_le_line`), of which `Clouds.py` takes the best.
-/

open Finset Real Numerics Jellium.Math Jellium.TwoSided
open scoped Shortcuts RealInnerProductSpace

namespace Jellium.Growth

variable {s i : ℕ} {d : ℝ} {z ω : Space}

/-- The derivative of series `s` along `ω`. -/
noncomputable def incline (s : ℕ) (ω z : Space) : ℝ := (derived 1 s).eval z * (2 * ⟪z, ω⟫)

theorem hasDerivAt_series {γ : ℝ → Space} {θ : ℝ} (s : ℕ) (h : HasDerivAt γ ω θ) :
    HasDerivAt (fun θ => (series s).eval (γ θ)) (incline s ω (γ θ)) θ := by
  simp only [incline, Radial.eval, ← Complex.ofReal_pow, ← derived_zero]
  --> ⊢ HasDerivAt (fun θ => ((derived 0 s).ofSq ↑(‖γ θ‖ ^ 2)).re) (((derived 1 s).ofSq ↑(‖γ θ‖ ^ 2)).re * (2 * ⟪γ θ, ω⟫)) θ
  exact (hasDerivAt_derived 0 s _).real_of_complex.comp θ h.norm_sq

theorem hasRoot_norm (z : Space) : HasRoot (‖z‖ ^ 2) ‖z‖ 0 := by simp [HasRoot, sq]

/-- However long the dipole is, the horizontal line bounds its swing. -/
theorem up_swing_among_le (k s : ℕ) (d : ℝ) : up_swing_among k s d ≤ up_swing_offset s 0 := by
  induction k <;> rw [up_swing_among]
  --> ⊢ (if 0 = 0 then up_swing_slope s 0 * d + up_swing_offset s 0 else min (up_swing_slope s 0 * d + up_swing_offset s 0) (up_swing_among (0 - 1) s d)) ≤ up_swing_offset s 0
  exacts [by simp [up_swing_slope], min_le_of_right_le ‹_›]

namespace HasCells

variable (H : HasCells s) (hr : 0 < up_cell_rows s)
include H hr

/-- The slope in column `i`, along a vector whose radial component is at most `m`. -/
theorem incline_le {m : ℝ} (hi : i < up_cell_columns s) (hz : ‖z‖ ∈ column s i)
    (h₀ : 0 ≤ m) (hm : |⟪z, ω⟫| ≤ ‖z‖ * m) : |incline s ω z| ≤ up_steepness s i * m :=
  (norm_mul_le_of_le ((Complex.abs_re_le_norm _).trans
      (H.in_cell hi hr (hasRoot_norm z) hz (by simpa using H.step.le)).1)
    (norm_mul_le_of_le norm_two.le (hm.trans (mul_le_mul_of_nonneg_right hz.2 h₀)))).trans_eq
    (by rw [up_steepness]; /-> ⊢ up_cell_derivative i 0 s * (2 * (up_cell_edge s (i + 1) * m)) = 2 * up_cell_edge s (i + 1) * up_cell_derivative i 0 s * m -/ ring)

/-- A linear bound on the swing. Its offset adds up, cell by cell, by how much the series is steeper
than the line. -/
theorem abs_sub_le_line {x y : Space} (h : ‖x - y‖ ≤ d) (k : ℕ) :
    |(series s).eval x - (series s).eval y| ≤ up_swing_slope s k * d + up_swing_offset s k := by
  wlog hxy : ‖y‖ ≤ ‖x‖
  --> this : ∀ {s : ℕ} {d : ℝ}, HasCells s → 0 < up_cell_rows s → ∀ {x y : Space}, ‖x - y‖ ≤ d → ∀ (k : ℕ), ‖y‖ ≤ ‖x‖ → |(series s).eval x - (series s).eval y| ≤ up_swing_slope s k * d + up_swing_offset s k
  --> hxy : ¬‖y‖ ≤ ‖x‖
  · rw [abs_sub_comm]; /-> ⊢ |(series s).eval y - (series s).eval x| ≤ up_swing_slope s k * d + up_swing_offset s k -/ exact this H hr ((norm_sub_rev y x).trans_le h) k (le_of_not_ge hxy)
  --> hxy : ‖y‖ ≤ ‖x‖
  have ht : 0 ≤ up_swing_slope s k := mul_nonneg (by positivity) (exp_nonneg _)
  rw [up_swing_offset]
  --> ⊢ … ≤ up_swing_slope s k * d + (∑ i ∈ range (up_cell_columns s), max 0 (up_steepness s i - up_swing_slope s k) * up_cell_width s i + 2 * up_outer_size 0 s)
  generalize up_swing_slope s k = t at ht
  --> t : ℝ;  ht : 0 ≤ t
  --> ⊢ … ≤ t * d + (∑ i ∈ range (up_cell_columns s), max 0 (up_steepness s i - t) * up_cell_width s i + 2 * up_outer_size 0 s)
  obtain ⟨ω, hω, -⟩ := exists_unit_smul 0
  --> ω : Space;  hω : ‖ω‖ = 1
  have h₀ (i) := (H.edge_mem i).1
  --> h₀ : ∀ (i : ℕ), 0 ≤ up_cell_edge s i
  have hn {r : ℝ} (h : 0 ≤ r) : ‖r • ω‖ = r := by rw [norm_smul_of_nonneg h, hω, mul_one]
  let f (r : ℝ) := (series s).eval (r • ω)
  -- `Q i c`: beyond edge `i`, the offset `c` is enough. Work inwards, one column at a time.
  let Q (i : ℕ) (c : ℝ) := ∀ a b, up_cell_edge s i ≤ a → a ≤ b → |f b - f a| ≤ t * (b - a) + c
  have key (N) (hN : N ≤ up_cell_columns s) (c) (hc : Q N c) :
      Q 0 (∑ i ∈ range N, max 0 (up_steepness s i - t) * up_cell_width s i + c) := by
    induction N generalizing c with
    --> hN : 0 ≤ up_cell_columns s;  hc : Q 0 c
    --> ⊢ Q 0 (∑ i ∈ range 0, max 0 (up_steepness s i - t) * up_cell_width s i + c)
    | zero => rwa [sum_range_zero, zero_add]
    | succ N ih =>
      --> ih : N ≤ up_cell_columns s → ∀ (c : ℝ), Q N c → Q 0 (∑ i ∈ range N, max 0 (up_steepness s i - t) * up_cell_width s i + c)
      --> hN : N + 1 ≤ up_cell_columns s;  hc : Q (N + 1) c
      --> ⊢ Q 0 (∑ i ∈ range (N + 1), max 0 (up_steepness s i - t) * up_cell_width s i + c)
      rw [sum_range_succ, add_assoc]
      --> ⊢ Q 0 (∑ x ∈ range N, max 0 (up_steepness s x - t) * up_cell_width s x + (max 0 (up_steepness s N - t) * up_cell_width s N + c))
      refine ih (Nat.le_of_succ_le hN) _ fun a b ha hab => ?_
      --> a b : ℝ;  ha : up_cell_edge s N ≤ a;  hab : a ≤ b
      --> ⊢ |f b - f a| ≤ t * (b - a) + (max 0 (up_steepness s N - t) * up_cell_width s N + c)
      have h₁ := le_max_left 0 (up_steepness s N - t)
      --> h₁ : 0 ≤ max 0 (up_steepness s N - t)
      have near (b) (hab : a ≤ b) (hb : b ≤ up_cell_edge s (N + 1)) :
          |f b - f a| ≤ t * (b - a) + max 0 (up_steepness s N - t) * up_cell_width s N := by
        refine (norm_image_sub_le_of_norm_deriv_le_segment'
          (fun r _ => (hasDerivAt_series s ((hasDerivAt_id' r).smul_const ω)).hasDerivWithinAt)
          (fun r h => H.incline_le hr hN ?_
            zero_le_one ((abs_real_inner_le_norm _ _).trans_eq (by rw [hn zero_le_one]))) b
          ⟨hab, le_rfl⟩).trans ?_
        --> r : ℝ;  h : r ∈ Set.Ico a b  ⊢ ‖r • ω‖ ∈ column s N
        · rw [hn ((h₀ N).trans (ha.trans h.1))]; /-> ⊢ r ∈ column s N -/ exact ⟨ha.trans h.1, h.2.le.trans hb⟩
        --> ⊢ up_steepness s N * 1 * (b - a) ≤ t * (b - a) + max 0 (up_steepness s N - t) * up_cell_width s N
        · linarith [mul_le_mul (d := up_cell_width s N) (le_max_right 0 (up_steepness s N - t))
            (sub_le_sub hb ha) (sub_nonneg.2 hab) h₁]
      obtain h₂ | h₂ := le_total (up_cell_edge s (N + 1)) a
      --> h₂ : up_cell_edge s (N + 1) ≤ a
      · linarith [hc a b h₂ hab,
          mul_nonneg (b := up_cell_width s N) h₁ (sub_nonneg.2 (H.edge_mem N).2)]
      --> h₂ : a ≤ up_cell_edge s (N + 1)
      obtain h₃ | h₃ := le_total (up_cell_edge s (N + 1)) b
      --> h₃ : up_cell_edge s (N + 1) ≤ b
      · linarith [(abs_sub_le _ _ _).trans (add_le_add (hc _ b le_rfl h₃) (near _ h₂ le_rfl))]
      --> h₃ : b ≤ up_cell_edge s (N + 1)
      · linarith [near b hab h₃, (abs_nonneg _).trans (hc _ _ le_rfl le_rfl)]
  -- Start beyond the last column, where the series itself is small.
  have far {r} (h : up_cell_edge s (up_cell_columns s) ≤ r) : |f r| ≤ up_outer_size 0 s :=
    (Complex.abs_re_le_norm _).trans (H.norm_le_outer hr (hasRoot_norm _)
      (by rwa [hn ((h₀ _).trans h)]) (by simpa using H.step.le))
  have := key _ le_rfl (2 * up_outer_size 0 s) (fun a b ha hab => by
      --> a b : ℝ;  ha : up_cell_edge s (up_cell_columns s) ≤ a;  hab : a ≤ b
      --> ⊢ |f b - f a| ≤ t * (b - a) + 2 * up_outer_size 0 s
      linarith [far ha, far (ha.trans hab), abs_sub (f b) (f a), mul_le_mul_of_nonneg_left hab ht])
    _ _ (by simp [up_cell_edge_zero]) hxy
  --> this : |f ‖x‖ - f ‖y‖| ≤ t * (‖x‖ - ‖y‖) + (∑ i ∈ range (up_cell_columns s), max 0 (up_steepness s i - t) * up_cell_width s i + 2 * up_outer_size 0 s)
  simp only [f, Radial.eval_congr _ (hn (norm_nonneg (_ : Space)))] at this
  --> this : |(series s).eval x - (series s).eval y| ≤ …
  linarith [mul_le_mul_of_nonneg_left ((norm_sub_norm_le x y).trans h) ht]

/-- The largest phase that a dipole of length `d` can give. -/
theorem abs_sub_le_swing {x y : Space} (h : ‖x - y‖ ≤ d) :
    |(series s).eval x - (series s).eval y| ≤ up_swing s d := by
  rw [up_swing]
  --> ⊢ |(series s).eval x - (series s).eval y| ≤ up_swing_among 40 s d
  induction 40 <;> rw [up_swing_among]
  --> ⊢ … ≤ if 0 = 0 then up_swing_slope s 0 * d + up_swing_offset s 0 else min (up_swing_slope s 0 * d + up_swing_offset s 0) (up_swing_among (0 - 1) s d)
  exacts [H.abs_sub_le_line hr h 0, le_min (H.abs_sub_le_line hr h _) ‹_›]

end HasCells

end Jellium.Growth

end Jellium.Upper.Growth.Swing

section Jellium.Upper.Growth.Layers

/-!
# The field of a dipole, layer by layer

The phase `J(z - x) - J(z - y)` is an average of translates of one derivative of `J`, which is below
a taper. So its convolutions are below averages of translates of other tapers. In the last of them
we also use that the derivative is proportional to a cosine.

This file reads the assertions of `Tapers.py`. Its results are `TaperChecks.decays_kick` and
`TaperChecks.decays_seen`.
-/

open MeasureTheory Finset Real Numerics Jellium.Kick Jellium.Math Jellium.Dipoles Jellium.TwoSided
open scoped Shortcuts RealInnerProductSpace

namespace Jellium.Growth

variable {s p w n : ℕ} {φ : Space → ℝ} {c ℓ ℓ' d : ℝ} {ω : Space} {A : Dipole}

/-- The dipole `A` lies in the ball of radius `ℓ`, and has length at most `d`. -/
def Fits (A : Dipole) (ℓ d : ℝ) : Prop := ‖A.1‖ ≤ ℓ ∧ ‖A.2‖ ≤ ℓ ∧ ‖A.1 - A.2‖ ≤ d

/-- A centred dipole lies in the ball that it spans. -/
theorem fits_dipole {g : RigidMotion} (hg : g 0 = 0) (d : ℝ) : Fits (dipole g d) (|d| / 2) |d| := by
  have h (t : ℝ) : ‖g (onAxis (t / 2))‖ ≤ |t| / 2 := by
    rw [← dist_zero_right, ← hg, g.dist_map, dist_zero_right, norm_onAxis, abs_div, abs_two]
  have h' := abs_neg d ▸ h (-d)
  --> h' : ‖g (onAxis (-d / 2))‖ ≤ |d| / 2
  exact ⟨h d, h', (norm_sub_le_of_le (h d) h').trans (add_halves _).le⟩

/-- The field of a dipole is the integral of a derivative along it. -/
theorem Fits.blurs (hA : Fits A ℓ d)
    (h : ∀ z, |φ z| ≤ |(series s).eval (z - A.1) - (series s).eval (z - A.2)|) :
    ∃ ω : Space, ‖ω‖ = 1 ∧ Blurs φ d ℓ (|incline s ω ·|) := by
  have h₀ := (norm_nonneg _).trans hA.2.2
  --> h₀ : 0 ≤ d
  refine (exists_unit_smul (-(A.1 - A.2))).imp fun ω => .imp_right fun e =>
    .of_le_integral h₀ (by fun_prop) (fun θ : unitInterval =>
        mem_closedBall_zero_iff.1 ((convex_closedBall 0 ℓ).add_smul_sub_mem
          (mem_closedBall_zero_iff.2 hA.2.1) (mem_closedBall_zero_iff.2 hA.1) θ.2))
      (by unfold incline; fun_prop) (fun _ => abs_nonneg _) fun z => ?_
  --> ω : Space;  e : ‖-(A.1 - A.2)‖ • ω = -(A.1 - A.2);  z : Space
  --> ⊢ |φ z| ≤ d * ∫ (x : ↑unitInterval), |incline s ω (z - (A.2 + ↑x • (A.1 - A.2)))|
  have h₁ := intervalIntegral.integral_eq_sub_of_hasDerivAt (a := 0) (b := 1)
    (fun θ _ =>
      hasDerivAt_series s ((((hasDerivAt_id' θ).smul_const (A.1 - A.2)).const_add A.2).const_sub z))
    (Continuous.intervalIntegrable (by unfold incline; fun_prop) _ _)
  --> h₁ : ∫ (y : ℝ) in 0..1, incline s (-(1 • (A.1 - A.2))) (z - (A.2 + y • (A.1 - A.2))) = (series s).eval (z - (A.2 + 1 • (A.1 - A.2))) - (series s).eval (z - (A.2 + 0 • (A.1 - A.2)))
  have h₂ (z) : incline s (-(A.1 - A.2)) z = ‖A.1 - A.2‖ * incline s ω z := by
    rw [← e, norm_neg, incline, incline, real_inner_smul_right]; /-> ⊢ (derived 1 s).eval z * (2 * (‖A.1 - A.2‖ * ⟪z, ω⟫)) = ‖A.1 - A.2‖ * ((derived 1 s).eval z * (2 * ⟪z, ω⟫)) -/ ring
  simp only [one_smul, zero_smul, add_zero, add_sub_cancel, h₂, integral_const_mul,
    intervalIntegral.integral_of_le zero_le_one, ← integral_Icc_eq_integral_Ioc,
    ← unitInterval.measurePreserving_coe.integral_comp unitInterval.measurableEmbedding_coe] at h₁
  --> h₁ : ‖A.1 - A.2‖ * ∫ (x : { x // x ∈ unitInterval }), incline s ω (z - (A.2 + ↑x • (A.1 - A.2))) = (series s).eval (z - A.1) - (series s).eval (z - A.2)
  grw [h, ← h₁, abs_mul, abs_norm, hA.2.2, abs_integral_le_integral_abs]

/-- A kick differs from 1 by at most its angle, and so by an average of translates of the slope
along the dipole. -/
theorem Fits.blurs_kick (hA : Fits A ℓ d) (s : ℕ) :
    ∃ ω : Space, ‖ω‖ = 1 ∧ Blurs (‖dipoleKick (series s).eval A · - 1‖) d ℓ (|incline s ω ·|) :=
  hA.blurs fun _ => (abs_norm _).trans_le (norm_cis_sub_one_le _)

/-- Taper number `w` of the certificate. -/
noncomputable def taper (w : ℕ) : Taper := ⟨up_taper_last w, up_taper w, fun _ => exp_nonneg _⟩

/-- Taper number `w`, as a function on space. -/
noncomputable abbrev taperFun (w : ℕ) : Space → ℝ := (taper w).eval up_taper_step

/-- The checker computes the bound on the convolution of two tapers. -/
theorem up_taper_near_eq (v p w k : ℕ) :
    up_taper_near v p w k = ((taper v).pow p).near ((taper w).pow 1) up_taper_step k := by
  have disc (k) : up_taper_disc k w = ((taper w).pow 1).disc k := by
    induction k <;> rw [up_taper_disc]
    --> ⊢ (if 0 = 0 then 0 else up_taper_disc (0 - 1) w + up_taper_ring w 1 (0 - 1)) = ((taper w).pow 1).disc 0
    exacts [rfl, (congrArg (· + _) ‹_›).trans (sum_range_succ ..).symm]
  refine congrArg (fun x => _ + if k = 0 then _ else _ * x) (sum_congr rfl fun i hi => ?_)
  --> i : ℕ;  hi : i ∈ range (up_taper_last v)
  --> ⊢ up_taper_ring v p i * (up_taper_disc (k + i + 2) w - up_taper_disc (k - i + (i - k) - 1) w) = (2 * ↑i + 1) * ((taper v).pow p).value i * (((taper w).pow 1).disc (k + i + 2) - ((taper w).pow 1).disc (k - i + (i - k) - 1))
  rw [disc, disc, up_taper_ring, min_eq_left (mem_range.1 hi).le]
  --> ⊢ (2 * ↑i + 1) * up_taper v i ^ p * … = (2 * ↑i + 1) * ((taper v).pow p).value i * (((taper w).pow 1).disc (k + i + 2) - ((taper w).pow 1).disc (k - i + (i - k) - 1))
  rfl

/-- The assertions of `Tapers.py`. -/
structure TaperChecks : Prop where
  fineness : 0 < up_taper_fineness
  /-- Taper 0 lies above the density of a free hole in each sea, which we bound on sixteen parts of
  each layer. -/
  free : ∀ i < up_spins, ∀ j < (up_taper_last 0 + 1) * 16,
    up_filling i ^ 2 * up_free_bound (up_fermi i * (up_taper_step / 16)) j ≤ up_taper 0 (j / 16)
  free_tail : (3 * (1 + up_taper_edge 0) / up_taper_edge 0 ^ 3) ^ 2 ≤ up_taper 0 (up_taper_last 0)
  /-- Taper `s + 1` lies above the slope of series `s`. -/
  slope : ∀ s < 3, ∀ k < up_taper_last (s + 1) + 1, 2 * ((k + 1) * up_taper_step) *
    up_derived_near up_cell_order 1 s ((k + 0.5) * up_taper_step) 0 ((k + 1) * up_taper_step ^ 2) ≤
    up_taper (s + 1) k
  slope_tail : ∀ s < 3, 3 ≤ up_taper_fall s ∧
    2 * up_taper_edge (s + 1) * up_derived_height 1 s * exp (-up_taper_fall s) ≤
      up_taper (s + 1) (up_taper_last (s + 1))
  /-- Each further taper lies above the convolution that it stands for. -/
  covers : ∀ s < 2, ∀ p < 2, ∀ w < 8,
    letI v := up_taper_seen s (p + 1) w
    up_taper_last v = up_taper_last (s + 1) + up_taper_last w + 1 ∧
    (∀ k < up_taper_last v + 1,
      up_spin_density * up_taper_near (s + 1) (p + 1) w k ≤ up_taper v k) ∧
    up_spin_density * up_taper_far (s + 1) (p + 1) w ≤ up_taper v (up_taper_last v)

namespace TaperChecks

variable (H : TaperChecks)
include H

theorem step_pos : 0 < up_taper_step := one_div_pos.2 (Nat.cast_pos.2 H.fineness)

theorem decays (w : ℕ) : FallsOff (taperFun w) 0 (up_taper_norm · w 1) :=
  ((taper w).decays H.fineness one_ne_zero).of_le fun _ => (pow_one _).ge

/-- The first taper dominates the exchange hole. -/
theorem freeHoleDensity_le (z : Space) : freeHoleDensity (seaOf n) z ≤ taperFun 0 z := by
  by_cases h : up_sea_of n < up_spins
  --> h : up_sea_of n < up_spins
  · exact (taper 0).freeHoleDensity_le (fermi_pos h) H.step_pos
      (up_filling_eq _ ▸ H.free _ h) rfl H.free_tail z
  --> h : ¬up_sea_of n < up_spins
  · simpa [freeHoleDensity, seaOf_eq_zero h, fermiKernel_dilate le_rfl] using Taper.eval_nonneg _

/-- The exchange hole needs no averaging. -/
theorem blurs_free : Blurs (freeHoleDensity (seaOf n)) 1 0 (taperFun 0) :=
  .of_le_integral (y := fun _ : unitInterval => 0) zero_le_one measurable_const (by simp)
    (by fun_prop) (fun _ => Taper.eval_nonneg _) fun z =>
      (abs_sq _).trans_le ((H.freeHoleDensity_le z).trans_eq (by simp))

/-- A tabulated taper bounds the convolution of a power of one taper with another. -/
theorem integralLe_seen (hs : s < 2) (hp : p ∈ Icc 1 2) (hw : w < 8) (r : Space) :
    IntegralLe (fun z => ν * (taperFun (s + 1) z ^ p * taperFun w (z - r)))
      (taperFun (up_taper_seen s p w) r) := by
  obtain ⟨h₁, h₂⟩ := mem_Icc.1 hp
  --> h₁ : 1 ≤ p;  h₂ : p ≤ 2
  have h := H.covers s hs (p - 1) (by omega) w hw
  --> h : up_taper_last (up_taper_seen s (p - 1 + 1) w) = up_taper_last (s + 1) + up_taper_last w + 1 ∧ (∀ k < up_taper_last (up_taper_seen s (p - 1 + 1) w) + 1, up_spin_density * up_taper_near (s + 1) (p - 1 + 1) w k ≤ up_taper (up_taper_seen s (p - 1 + 1) w) k) ∧ up_spin_density * up_taper_far (s + 1) (p - 1 + 1) w ≤ up_taper (up_taper_seen s (p - 1 + 1) w) (up_taper_last (up_taper_seen s (p - 1 + 1) w))
  simp only [Nat.sub_add_cancel h₁, up_taper_near_eq, up_spin_density, ← ν_eq] at h
  --> h : up_taper_last (up_taper_seen s p w) = … ∧ (∀ k < up_taper_last (up_taper_seen s p w) + 1, ν * ((taper (s + 1)).pow p).near ((taper w).pow 1) up_taper_step k ≤ up_taper (up_taper_seen s p w) k) ∧ ν * up_taper_far (s + 1) p w ≤ up_taper (up_taper_seen s p w) (up_taper_last (up_taper_seen s p w))
  rw [up_taper_far, ← pow_one (up_taper w _)] at h
  --> h : … ∧ … ∧ ν * (up_taper (s + 1) (up_taper_last (s + 1)) ^ p * up_taper_total w 1 + up_taper w (up_taper_last w) ^ 1 * up_taper_total (s + 1) p) ≤ …
  change ((taper (s + 1)).pow p).Covers ((taper w).pow 1) up_taper_step ν (taper _) at h
  --> h : ((taper (s + 1)).pow p).Covers ((taper w).pow 1) up_taper_step ν (taper (up_taper_seen s p w))
  exact (h.integralLe H.step_pos ν_pos.le r).of_le fun z =>
    mul_le_mul_of_nonneg_left (mul_le_mul (Taper.eval_pow_le _ (by omega))
      ((pow_one _).ge.trans (Taper.eval_pow_le _ one_ne_zero)) (Taper.eval_nonneg _)
      (Taper.eval_nonneg _)) ν_pos.le

variable (C : HasCells s)
include C

/-- The force of series `s` lies below taper `s + 1`. -/
theorem slope_le (hs : s < 3) (z : Space) :
    2 * ‖z‖ * |(derived 1 s).eval z| ≤ taperFun (s + 1) z := by
  have hh := H.step_pos
  --> hh : 0 < up_taper_step
  grw [Radial.eval, Complex.abs_re_le_norm]
  -- Within the layers, we use Taylor's formula.
  --> ⊢ 2 * ‖z‖ * ‖(derived 1 s).ofSq (↑‖z‖ ^ 2)‖ ≤ taperFun (s + 1) z
  obtain ⟨hz, e⟩ | ⟨t, ht, hz, e⟩ := (taper (s + 1)).eval_cases hh z <;> refine e.trans_ge ?_
  --> hz : layerOf up_taper_step z < (taper (s + 1)).last + 1
  --> e : (taper (s + 1)).eval up_taper_step z = (taper (s + 1)).value (layerOf up_taper_step z)
  --> ⊢ 2 * ‖z‖ * ‖(derived 1 s).ofSq (↑‖z‖ ^ 2)‖ ≤ (taper (s + 1)).value (layerOf up_taper_step z)
  · refine (H.slope s hs _ hz).trans' (mul_le_mul (by linarith [(mem_layerOf hh z).2])
      (C.norm_le_near (z := (_ : ℝ)) _ _ ?_) (norm_nonneg _) (by positivity))
    --> ⊢ ‖↑‖z‖ ^ 2 - ↑((↑(layerOf up_taper_step z) + 0.5) * up_taper_step) ^ 2‖ ≤ (↑(layerOf up_taper_step z) + 1) * up_taper_step ^ 2
    obtain ⟨h₁, h₂⟩ := sq_mem_layerOf hh z
    --> h₁ : (↑(layerOf up_taper_step z) * up_taper_step) ^ 2 ≤ ‖z‖ ^ 2
    --> h₂ : ‖z‖ ^ 2 ≤ ((↑(layerOf up_taper_step z) + 1) * up_taper_step) ^ 2
    simp only [← Complex.ofReal_pow, ← Complex.ofReal_sub, Complex.norm_real]
    --> ⊢ ‖‖z‖ ^ 2 - … ^ 2‖ ≤ …
    exact abs_le.2 (by constructor <;> linarith [sq_nonneg up_taper_step])
  -- Beyond them, the Gaussian envelope falls faster than the taper.
  --> t : ℝ;  ht : t ≥ 1;  hz : t * ((↑(taper (s + 1)).last + 1) * up_taper_step) = ‖z‖
  --> e : (taper (s + 1)).eval up_taper_step z = (taper (s + 1)).value (taper (s + 1)).last / t ^ 4
  --> ⊢ 2 * ‖z‖ * ‖(derived 1 s).ofSq (↑‖z‖ ^ 2)‖ ≤ (taper (s + 1)).value (taper (s + 1)).last / t ^ 4
  obtain ⟨h₁, h₂⟩ := H.slope_tail s hs
  --> h₁ : 3 ≤ up_taper_fall s
  --> h₂ : 2 * up_taper_edge (s + 1) * up_derived_height 1 s * rexp (-up_taper_fall s) ≤ up_taper (s + 1) (up_taper_last (s + 1))
  change t * up_taper_edge _ = _ at hz
  --> hz : t * up_taper_edge (s + 1) = ‖z‖
  grw [C.norm_le_envelope 1 (hasRoot_norm z) (E := -up_taper_fall s - log (t ^ 5))]
  --> ⊢ 2 * ‖z‖ * (up_derived_height 1 s * rexp (-up_taper_fall s - log (t ^ 5))) ≤ …
  · rw [exp_sub, exp_log (by positivity), ← hz]
    --> ⊢ 2 * (t * up_taper_edge (s + 1)) * (up_derived_height 1 s * (rexp (-up_taper_fall s) / t ^ 5)) ≤ …
    exact le_of_eq_of_le (by field) (div_le_div_of_nonneg_right h₂ (by positivity))
  --> ⊢ (0 ^ 2 / up_cell_slope s - up_cell_slope s * ‖z‖ ^ 2) / (2 * up_series_width s ^ 2) ≤ -up_taper_fall s - log (t ^ 5)
  have := mul_le_mul_of_nonneg_left h₁ (sub_nonneg.2 (one_le_pow₀ (n := 2) ht))
  --> this : (t ^ 2 - 1) * 3 ≤ (t ^ 2 - 1) * up_taper_fall s
  simp only [up_taper_fall, ← hz, log_pow] at this ⊢
  --> this : (t ^ 2 - 1) * 3 ≤ (t ^ 2 - 1) * (up_cell_slope s * up_taper_edge (s + 1) ^ 2 / (2 * up_series_width s ^ 2))
  --> ⊢ (0 ^ 2 / up_cell_slope s - up_cell_slope s * (t * up_taper_edge (s + 1)) ^ 2) / (2 * up_series_width s ^ 2) ≤ -(up_cell_slope s * up_taper_edge (s + 1) ^ 2 / (2 * up_series_width s ^ 2)) - ↑5 * log t
  linear_combination this + 5 * log_le_sub_one_of_pos (one_pos.trans_le ht) + ht +
    3 * sq_nonneg (t - 1)

theorem abs_incline_le (hs : s < 3) (hω : ‖ω‖ = 1) (p : ℕ) (z : Space) :
    |incline s ω z| ^ p ≤ taperFun (s + 1) z ^ p := by
  grw [← H.slope_le C hs, incline, abs_mul, abs_mul, abs_two, abs_real_inner_le_norm, hω, mul_one,
    mul_comm]

/-- The directional derivative of a radial function carries a cosine. -/
theorem swivels (hs : s < 3) (p : ℕ) :
    Swivels (|incline s · ·| ^ p) (up_swivel p) (taperFun (s + 1) · ^ p) := by
  unfold incline up_swivel
  --> ⊢ Swivels (fun x1 x2 => |(derived 1 s).eval x2 * (2 * ⟪x2, x1⟫)| ^ p) (1 / √(2 * ↑p + 1)) fun x => taperFun (s + 1) x ^ p
  refine ⟨by fun_prop, ⟨by positivity, fun _ _ => by positivity⟩, fun U ω z => ?_, fun z => ?_⟩
  --> U : Space ≃ₗᵢ[ℝ] Space;  ω z : Space
  --> ⊢ |(derived 1 s).eval (U z) * (2 * ⟪U z, U ω⟫)| ^ p = |(derived 1 s).eval z * (2 * ⟪z, ω⟫)| ^ p
  · rw [U.inner_map_map, Radial.eval_congr _ (U.norm_map z)]
  --> z : Space
  --> ⊢ OuterNormLe sphereMeasure (fun x => |(derived 1 s).eval z * (2 * ⟪z, x⟫)| ^ p) (√(4 * π) * (1 / √(2 * ↑p + 1) * taperFun (s + 1) z ^ p))
  refine (OuterNormLe.of_sq_le (integrable_sphere (by fun_prop)) (fun _ => le_rfl) le_rfl).mono ?_
  --> ⊢ √(∫ (r : Space), (|(derived 1 s).eval z * (2 * ⟪z, r⟫)| ^ p) ^ 2 ∂sphereMeasure) ≤ √(4 * π) * …
  grw [← H.slope_le C hs, sqrt_le_left (by positivity)]
  --> ⊢ ∫ (r : Space), … ∂sphereMeasure ≤ (√(4 * π) * (1 / √(2 * ↑p + 1) * (2 * ‖z‖ * |(derived 1 s).eval z|) ^ p)) ^ 2
  simp (disch := positivity) only [← pow_mul, (even_two.mul_left p).pow_abs, mul_pow, div_pow,
    integral_const_mul, integral_inner_pow, sq_sqrt]
  --> ⊢ (derived 1 s).eval z ^ (p * 2) * (2 ^ (p * 2) * (4 * π * ‖z‖ ^ (p * 2) / (2 * ↑p + 1))) ≤ 4 * π * (1 ^ 2 / (2 * ↑p + 1) * (2 ^ (p * 2) * ‖z‖ ^ (p * 2) * (derived 1 s).eval z ^ (p * 2)))
  exact le_of_eq (by ring)

/-- The `L¹` norm of `u - 1` grows at most linearly with the length of the dipole. -/
theorem integral_kick_le (hs : s < 3) (A : Dipole) :
    ∫ z, ‖dipoleKick (series s).eval A z - 1‖ ≤ ‖A.1 - A.2‖ * up_taper_total (s + 1) 1 :=
  let ⟨_, hω, h⟩ := Fits.blurs_kick ⟨norm_fst_le A, norm_snd_le A, le_rfl⟩ s
  h.integral_le <| (((taper _).pow 1).integralLe H.step_pos).of_le fun z =>
    (pow_one _).ge.trans ((H.abs_incline_le C hs hω 1 z).trans (Taper.eval_pow_le _ one_ne_zero))

variable (hs : s < 2) (hp : p ∈ Icc 1 2) (hA : Fits A ℓ d)
include hs hp hA

/-- The `L²` tails of the kick of a dipole. -/
theorem decays_kick :
    FallsOff (‖dipoleKick (series s).eval A · - 1‖ ^ p) ℓ (d ^ p * up_cloud_norm · s p) :=
  let ⟨_, hω, h⟩ := hA.blurs_kick s
  (h.pow p).decays ((H.swivels C (by omega) p).decays
    ((taper _).decays H.fineness (Nat.ne_of_gt (mem_Icc.1 hp).1)) hω)

variable (hφ : Blurs φ c ℓ' (taperFun w)) (hw : w < 8)
include hφ hw

/-- A majorant of what a hole sees of a distant dipole. -/
theorem blurs_seen :
    Blurs (fun r => seen p (dipoleKick (series s).eval A) fun z => φ (z - r))
      (d ^ p * c) (ℓ + ℓ') (taperFun (up_taper_seen s p w)) :=
  let ⟨_, hω, h⟩ := hA.blurs_kick s
  ((h.pow p).mono (H.abs_incline_le C (by omega) hω p)).convolve hφ ν_pos.le
    (H.integralLe_seen hs hp hw)

/-- **The decay of a convolution with the field of a dipole.** -/
theorem decays_seen :
    FallsOff (fun r => seen p (dipoleKick (series s).eval A) fun z => φ (z - r)) (ℓ + ℓ') fun gap =>
      d ^ p * c * (up_swivel p * up_taper_norm gap (up_taper_seen s p w) 1) := by
  obtain ⟨ω, hω, h⟩ := hA.blurs_kick s
  --> ω : Space;  hω : ‖ω‖ = 1
  --> h : Blurs (fun x => ‖dipoleKick (series s).eval A x - 1‖) d ℓ fun x => |incline s ω x|
  have key := H.integralLe_seen hs hp hw
  --> key : ∀ (r : Space), IntegralLe (fun z => ν * (taperFun (s + 1) z ^ p * taperFun w (z - r))) (taperFun (up_taper_seen s p w) r)
  have h₀ := ν_pos
  --> h₀ : 0 < ν
  have h₁ (z) : 0 ≤ taperFun w z := Taper.eval_nonneg _
  refine ((h.pow p).convolve hφ h₀.le fun r => .of_eq
    (((key r).of_le fun z => ?_).integrable (by unfold incline; fun_prop) fun z => ?_) rfl).decays
    (((H.swivels C (by omega) p).convolve h₀.le key).decays (H.decays _) hω)
  --> r z : Space
  --> ⊢ ν * (|incline s ω z| ^ p * taperFun w (z - r)) ≤ ν * (taperFun (s + 1) z ^ p * taperFun w (z - r))
  all_goals specialize h₁ (z - r)
  --> h₁ : 0 ≤ taperFun w (z - r)
  exacts [by grw [H.abs_incline_le C (by omega) hω], by positivity]

end TaperChecks

end Jellium.Growth

end Jellium.Upper.Growth.Layers

section Jellium.Upper.Growth.Holes

/-!
# The hole of a dipole

The electron that a dipole removes leaves the hole `T[u]⁻¹ P(· - y)`. Its density falls like
`1 / r⁴`, and is close to that of a free hole. A second kick changes the dipole's entry only by what
this hole sees of it.

The *entry* `green kF u x y` is the value of this hole at the other end `x`, and the hole *sees* the
mean of `|v - 1| ^ p` in its density. All ends are real here. These bounds control the correlation
of distant dipoles.

## Main statements

* `exists_shift`: the effect of a second kick on the density matrices.
* `IsDressed.seen_le` and `seen_scattered_le` reduce what a hole sees to convolutions with the free
  hole.
-/

open MeasureTheory Real Numerics Jellium.Kick Jellium.Dipoles Jellium.Math
open scoped Shortcuts ComplexConjugate ComplexInnerProductSpace

namespace Jellium.Growth

variable {kF : ℝ} {u v g : Space → ℂ} {κ δ a : ℝ} {p : ℕ} {y z : Space} {h : Orbital}

/-- A nonnegative function has at most the norm of its majorant. -/
theorem _root_.Jellium.Math.OuterNormLe.integral_sq_le {f : Space → ℝ} (h : OuterNormLe volume f a)
    (h₀ : ∀ z, 0 ≤ f z) : ∫ z, f z ^ 2 ≤ a ^ 2 := …  -- left out, as it's much like another proof

/-- The integral of a convolution is the product of the integrals. -/
theorem integral_correlation {f g : Space → ℝ} (hf : Integrable f) (hg : Integrable g) :
    Integrable (fun r => ∫ z, f z * g (z - r)) ∧
    ∫ r, ∫ z, f z * g (z - r) = (∫ z, f z) * ∫ z, g z := …  -- left out, as it's much like another proof

theorem integrable_kick_pow (hv : IsKick v) (hp : p ≠ 0) : Integrable (‖v · - 1‖ ^ p) := …  -- left out, as it's much like another proof

/-- The density of the hole at `y`, relative to that of the larger sea. -/
noncomputable def holeDensity (kF : ℝ) (u : Space → ℂ) (y z : Space) : ℝ := ‖green kF u z y‖ ^ 2

/-- The density of the wave that the kick adds to a free hole is at least this. -/
noncomputable def scattered (kF : ℝ) (u : Space → ℂ) (y z : Space) : ℝ :=
  max 0 (‖green kF u z y‖ - √(freeHoleDensity kF (z - y))) ^ 2

/-- The hole at `y` is within `δ` of a multiple of the free one. -/
def IsDressed (kF : ℝ) (u : Space → ℂ) (y : Space) (δ : ℝ) : Prop :=
  ∃ (α : ℂ) (h : Orbital),
    ‖α‖ ≤ 1 ∧ ‖h‖ ≤ δ ∧ seaInverse kF u (freeHole kF y) = α • freeHole kF y + h

/-! ### What a hole sees of a kick -/

@[fun_prop]
theorem continuous_freeHole : Continuous (freeHole kF) := by unfold freeHole; /-> ⊢ Continuous fun y => (↑√(fermiKernel 1 0))⁻¹ • fermiVec kF y -/ fun_prop

theorem inner_freeHole (z : Space) (h : Orbital) :
    ⟪freeHole kF z, h⟫ = (√ν : ℂ)⁻¹ * ⟪fermiVec kF z, h⟫ := by
  rw [freeHole, inner_smul_left, map_inv₀, Complex.conj_ofReal]

theorem green_eq_inner (u : Space → ℂ) (x y : Space) :
    green kF u x y = ⟪freeHole kF x, seaInverse kF u (freeHole kF y)⟫ := by
  rw [green, inner_freeHole, freeHole, smul_pairing, pairing_fermiVec]

theorem norm_inner_fermiVec_sq (z : Space) (h : Orbital) :
    ‖⟪fermiVec kF z, h⟫‖ ^ 2 = ν * ‖⟪freeHole kF z, h⟫‖ ^ 2 := by
  rw [inner_freeHole, norm_mul, norm_inv, Complex.norm_of_nonneg (sqrt_nonneg _), mul_pow, inv_pow,
    sq_sqrt ν_pos.le, mul_inv_cancel_left₀ ν_pos.ne']

theorem inner_freeHole_freeHole (z y : Space) :
    ⟪freeHole kF z, freeHole kF y⟫ = fermiKernel kF (z - y) / ν := by
  rw [inner_freeHole, freeHole, inner_smul_right, inner_fermiVec, ← mul_assoc, ← mul_inv,
    ← Complex.ofReal_mul, mul_self_sqrt ν_pos.le, inv_mul_eq_div]

theorem norm_inner_freeHole_sq (z y : Space) :
    ‖⟪freeHole kF z, freeHole kF y⟫‖ ^ 2 = freeHoleDensity kF (z - y) := by
  rw [inner_freeHole_freeHole, ← Complex.ofReal_div, Complex.norm_real, norm_eq_abs,
    sq_abs, freeHoleDensity]

/-- How much the compression of a function of modulus `|v - 1|` does to a hole. -/
theorem norm_compress_le_seen (hg : MemLp g ⊤) (hi : Integrable g) (e : ∀ z, ‖g z‖ = ‖v z - 1‖)
    (h : Orbital) :
    ‖compress kF g h‖ ≤ √(seen 2 v (‖⟪freeHole kF ·, h⟫‖ ^ 2)) ∧
    ‖star (compress kF g) h‖ ≤ √(seen 2 v (‖⟪freeHole kF ·, h⟫‖ ^ 2)) := by
  have hi' : Integrable fun t => conj (g t) := Complex.conjCLE.integrable_comp_iff.2 hi
  rw [(isFrame_fermiVec kF).star_mixture hi]
  --> ⊢ … ∧ ‖(mixture volume (fermiVec kF) fun x => (starRingEnd ℂ) (g x)) h‖ ≤ …
  refine ⟨le_sqrt_of_sq_le ((norm_compress_sq_le hg hi h).trans_eq ?_),
      le_sqrt_of_sq_le ((norm_compress_sq_le (memLp_conj hg) hi' h).trans_eq ?_)⟩ <;>
    simp only [Complex.norm_conj, e, norm_inner_fermiVec_sq, mul_left_comm _ ν, integral_const_mul,
      seen]

/-- A matrix element of a kick is at most the mean of what the two holes see of it. -/
theorem norm_inner_compress_le [IsFermi kF] (hi : Integrable g)
    (e : ∀ z, ‖g z‖ = ‖v z - 1‖) (h h' : Orbital) :
    ‖⟪h, compress kF g h'⟫‖ ≤
      2⁻¹ * (seen 1 v (‖⟪freeHole kF ·, h⟫‖ ^ 2) + seen 1 v (‖⟪freeHole kF ·, h'⟫‖ ^ 2)) := by
  have key (h) := (integrable_mul_inner_fermiVec (kF := kF) hi h h).norm
  --> key : ∀ (h : Orbital), Integrable (fun a => ‖g a * (⟪fermiVec kF a, h⟫ * ⟪h, fermiVec kF a⟫)‖) volume
  rw [(isFrame_fermiVec kF).inner_mixture hi]
  --> ⊢ ‖∫ (x : Space), g x * (⟪fermiVec kF x, h'⟫ * ⟪h, fermiVec kF x⟫) ∂volume‖ ≤ …
  refine (norm_integral_le_of_norm_le (((key h).fun_add (key h')).const_mul 2⁻¹)
    (.of_forall fun z => ?_)).trans_eq ?_
  --> z : Space
  --> ⊢ ‖g z * (⟪fermiVec kF z, h'⟫ * ⟪h, fermiVec kF z⟫)‖ ≤ 2⁻¹ * (‖g z * (⟪fermiVec kF z, h⟫ * ⟪h, fermiVec kF z⟫)‖ + ‖g z * (⟪fermiVec kF z, h'⟫ * ⟪h', fermiVec kF z⟫)‖)
  · simp only [norm_mul, norm_inner_symm h, norm_inner_symm h']
    --> ⊢ ‖g z‖ * (‖⟪fermiVec kF z, h'⟫‖ * ‖⟪fermiVec kF z, h⟫‖) ≤ 2⁻¹ * (‖g z‖ * (‖⟪fermiVec kF z, h⟫‖ * ‖⟪fermiVec kF z, h⟫‖) + ‖g z‖ * (‖⟪fermiVec kF z, h'⟫‖ * ‖⟪fermiVec kF z, h'⟫‖))
    linear_combination ‖g z‖ / 2 * two_mul_le_add_sq ‖⟪fermiVec kF z, h⟫‖ ‖⟪fermiVec kF z, h'⟫‖
  --> ⊢ ∫ (x : Space), 2⁻¹ * (‖g x * (⟪fermiVec kF x, h⟫ * ⟪h, fermiVec kF x⟫)‖ + ‖g x * (⟪fermiVec kF x, h'⟫ * ⟪h', fermiVec kF x⟫)‖) = …
  rw [integral_const_mul, integral_add (key h) (key h')]
  --> ⊢ 2⁻¹ * ((∫ (a : Space), ‖g a * (⟪fermiVec kF a, h⟫ * ⟪h, fermiVec kF a⟫)‖) + ∫ (a : Space), ‖g a * (⟪fermiVec kF a, h'⟫ * ⟪h', fermiVec kF a⟫)‖) = …
  simp only [norm_mul, norm_inner_symm h, norm_inner_symm h', ← sq, e, norm_inner_fermiVec_sq,
    mul_left_comm _ ν, integral_const_mul, seen, pow_one]

theorem norm_apply_freeHole_le [IsFermi kF] {R : Orbital →L[ℂ] Orbital} (h : ‖R‖ ≤ κ) (y : Space) :
    ‖R (freeHole kF y)‖ ≤ κ :=
  (R.unit_le_opNorm _ (norm_freeHole_le y)).trans h

theorem norm_inv_sqrt_ν : ‖(√ν : ℂ)⁻¹‖ = up_free_norm := by
  rw [norm_inv, Complex.norm_of_nonneg (sqrt_nonneg _), ν_eq, ← one_div]; rfl

section Orbital

variable (hh : ‖h‖ ≤ δ)
include hh

theorem norm_inner_freeHole_le [IsFermi kF] (z : Space) : ‖⟪freeHole kF z, h⟫‖ ≤ δ :=
  (norm_inner_le_norm _ _).trans (by grw [norm_freeHole_le, one_mul, hh])

theorem normLe_inner_freeHole : NormLe volume (⟪freeHole kF ·, h⟫) (up_free_norm * δ) :=
  (((normLe_inner_fermiVec h).mono hh).const_mul norm_inv_sqrt_ν.le).congr
    fun _ => (inner_freeHole ..).symm

theorem integral_inner_freeHole_le : ν * ∫ z, ‖⟪freeHole kF z, h⟫‖ ^ 2 ≤ δ ^ 2 := by
  simpa only [norm_inner_fermiVec_sq, integral_const_mul] using
    ((normLe_inner_fermiVec h).mono hh).integral_le

/-- A moving hole sees every part of a kick once. -/
theorem outerNormLe_sqrt_seen (hv : IsKick v) (ha : OuterNormLe volume (‖v · - 1‖) a) :
    OuterNormLe volume (fun r => √(seen 2 v fun z => ‖⟪freeHole kF (z - r), h⟫‖ ^ 2)) (δ * a) := by
  obtain ⟨hi, e⟩ := integral_correlation (integrable_kick_pow hv two_ne_zero)
    (normLe_inner_freeHole (kF := kF) hh).integrable_sq
  --> hi : Integrable (fun r => ∫ (z : Space), ‖v z - 1‖ ^ 2 * ‖⟪freeHole kF (z - r), h⟫‖ ^ 2) volume
  --> e : ∫ (r : Space) (z : Space), ‖v z - 1‖ ^ 2 * ‖⟪freeHole kF (z - r), h⟫‖ ^ 2 = (∫ (z : Space), ‖v z - 1‖ ^ 2) * ∫ (z : Space), ‖⟪freeHole kF z, h⟫‖ ^ 2
  rw [← sqrt_sq (mul_nonneg ((norm_nonneg _).trans hh) ha.1)]
  --> ⊢ OuterNormLe volume (fun r => √(seen 2 v fun z => ‖⟪freeHole kF (z - r), h⟫‖ ^ 2)) √((δ * a) ^ 2)
  refine .of_sq_le (hi.const_mul ν) (fun r => (sq_sqrt (mul_nonneg ν_pos.le (by positivity))).le) ?_
  --> ⊢ ∫ (r : Space), ν * ∫ (z : Space), ‖v z - 1‖ ^ 2 * ‖⟪freeHole kF (z - r), h⟫‖ ^ 2 ∂volume ≤ (δ * a) ^ 2
  rw [integral_const_mul, e]
  --> ⊢ ν * ((∫ (z : Space), ‖v z - 1‖ ^ 2) * ∫ (z : Space), ‖⟪freeHole kF z, h⟫‖ ^ 2) ≤ (δ * a) ^ 2
  linear_combination mul_le_mul (integral_inner_freeHole_le (kF := kF) hh)
    (ha.integral_sq_le fun _ => norm_nonneg _) (by positivity) (sq_nonneg δ)

end Orbital

/-! ### The free and the scattered part -/

theorem scattered_le (h : ‖green kF u z y‖ ≤ ‖⟪freeHole kF z, freeHole kF y⟫‖ + a) :
    scattered kF u y z ≤ a ^ 2 := by
  rw [scattered, ← norm_inner_freeHole_sq, sqrt_sq (norm_nonneg _), ← sq_abs a]
  --> ⊢ max 0 (‖green kF u z y‖ - ‖⟪freeHole kF z, freeHole kF y⟫‖) ^ 2 ≤ |a| ^ 2
  exact pow_le_pow_left₀ (le_max_left ..) (max_le (abs_nonneg a) (by linarith [le_abs_self a])) 2

theorem norm_green_le (u : Space → ℂ) (z y : Space) :
    ‖green kF u z y‖ ≤ √(freeHoleDensity kF (z - y)) + √(scattered kF u y z) :=
  sub_le_iff_le_add'.1 ((le_max_right ..).trans (le_sqrt_of_sq_le le_rfl))

@[fun_prop]
theorem continuous_scattered : Continuous (scattered kF u y) := by
  unfold scattered freeHoleDensity; simp only [green_eq_inner]; /-> ⊢ Continuous fun z => max 0 (‖⟪freeHole kF z, (seaInverse kF u) (freeHole kF y)⟫‖ - √((fermiKernel kF (z - y) / ν) ^ 2)) ^ 2 -/ fun_prop

theorem seaInverse_freeHole_motion {α : ℂ} (hu : IsWeakKick kF u)
    (e : seaInverse kF u (freeHole kF y) = α • freeHole kF y + h) (m : RigidMotion) :
    seaInverse kF (fun z => u (m.symm z)) (freeHole kF (m y)) =
      α • freeHole kF (m y) + transport m h := by
  rw [← transport_freeHole, isTransported_seaInverse m hu, e, (transport m).map_add,
    (transport m).map_smul]

namespace IsDressed

theorem of_norm_le [IsFermi kF] (hκ : ‖seaInverse kF u‖ ≤ κ) : IsDressed kF u y κ :=
  ⟨0, _, by simp, norm_apply_freeHole_le hκ y, by rw [zero_smul, zero_add]⟩

theorem motion (hu : IsWeakKick kF u) (m : RigidMotion) :
    IsDressed kF u y δ → IsDressed kF (fun z => u (m.symm z)) (m y) δ
  | ⟨α, h, hα, hh, e⟩ =>
    ⟨α, _, hα, (norm_transport h m).trans_le hh, seaInverse_freeHole_motion hu e m⟩

theorem exists_le :
    IsDressed kF u y δ →
    ∃ h, ‖h‖ ≤ δ ∧ ∀ z, ‖green kF u z y‖ ≤ ‖⟪freeHole kF z, freeHole kF y⟫‖ + ‖⟪freeHole kF z, h⟫‖
  | ⟨α, h, hα, hh, e⟩ => ⟨h, hh, fun z => by
    --> ⊢ ‖green kF u z y‖ ≤ ‖⟪freeHole kF z, freeHole kF y⟫‖ + ‖⟪freeHole kF z, h⟫‖
    grw [green_eq_inner, e, inner_add_right, inner_smul_right, norm_add_le, norm_mul, hα, one_mul]⟩

variable (H : IsDressed kF u y δ)
include H

theorem nonneg : 0 ≤ δ := H.exists_le.elim fun _ h => (norm_nonneg _).trans h.1

theorem norm_le [IsFermi kF] (z : Space) :
    ‖green kF u z y‖ ≤ ‖⟪freeHole kF z, freeHole kF y⟫‖ + δ :=
  H.exists_le.elim fun _ h => le_add_of_le_add_left (h.2 z) (norm_inner_freeHole_le h.1 z)

/-- The scattered wave is band-limited, so its density is in `L²`. -/
theorem outerNormLe_scattered [IsFermi kF] :
    OuterNormLe volume (scattered kF u y) (δ * (up_free_norm * δ)) :=
  let ⟨_, hh, le⟩ := H.exists_le
  ((OuterNormLe.of_normLe (normLe_inner_freeHole hh)).const_mul H.nonneg).of_le fun z =>
    (scattered_le (le z)).trans <| (sq _).trans_le <|
      mul_le_mul_of_nonneg_right (norm_inner_freeHole_le hh z) (norm_nonneg _)

/-- Young's inequality, for what the scattered wave sees of another kick. -/
theorem outerNormLe_seen (hv : Measurable v) (ha : OuterNormLe volume (‖v · - 1‖ ^ p) a) :
    OuterNormLe volume (fun r => seen p v fun z => scattered kF u y (z - r)) (δ ^ 2 * a) := by
  obtain ⟨h, hh, le⟩ := H.exists_le
  --> h : Orbital;  hh : ‖h‖ ≤ δ
  --> le : ∀ (z : Space), ‖green kF u z y‖ ≤ ‖⟪freeHole kF z, freeHole kF y⟫‖ + ‖⟪freeHole kF z, h⟫‖
  have h₀ (z) : 0 ≤ scattered kF u y z := sq_nonneg _
  have hi := (IntegralLe.of_eq (normLe_inner_freeHole hh).integrable_sq rfl).of_le
    (scattered_le <| le ·)
  --> hi : IntegralLe (fun x => scattered kF u y x) (∫ (t : Space), ‖⟪freeHole kF t, h⟫‖ ^ 2)
  refine (((ha.convolve (by fun_prop) (fun _ => by positivity) (hi.integrable (by fun_prop) h₀)
    (by fun_prop) h₀).const_mul ν_pos.le).of_le
    fun r => by simp only [seen, mul_comm, le_rfl]).mono ?_
  --> ⊢ ν * ((∫ (z : Space), scattered kF u y z) * a) ≤ δ ^ 2 * a
  have := ha.1
  --> this : 0 ≤ a
  have := ν_pos
  --> this : 0 < ν
  linear_combination a * (ν * hi.integral_le h₀ + integral_inner_freeHole_le (kF := kF) hh)

/-- Minkowski's inequality, for what the two parts of the hole see of a kick. -/
theorem seen_le [IsFermi kF] (hv : IsKick v) (hp : p ≠ 0) (r : Space) :
    seen p v (fun z => holeDensity kF u y (z - r)) ≤
      (√(seen p v fun z => freeHoleDensity kF (z - (r + y))) +
        √(seen p v fun z => scattered kF u y (z - r))) ^ 2 := by
  have h₀ := ν_pos
  --> h₀ : 0 < ν
  have key {φ : Space → ℝ} {c} (hφ : ∀ z, φ z ∈ Set.Icc 0 c) (hm : Measurable φ) :
      OuterNormLe volume (fun z => √(ν * ‖v z - 1‖ ^ p) * √(φ z)) √(seen p v φ) :=
    .of_sq_le (((integrable_kick_pow hv hp).mul_bdd hm.aestronglyMeasurable
        (.of_forall fun z => (abs_of_nonneg (hφ z).1).trans_le (hφ z).2)).const_mul ν)
      (fun z => by rw [mul_pow, sq_sqrt (hφ z).1, sq_sqrt (by positivity), mul_assoc])
      (integral_const_mul ..).le
  simp only [← sub_sub]
  --> ⊢ … ≤ (√(seen p v fun z => freeHoleDensity kF (z - r - y)) + …) ^ 2
  refine le_of_eq_of_le ?_ ((((key (φ := fun z => freeHoleDensity kF (z - r - y))
    (fun _ => ⟨sq_nonneg _, freeHoleDensity_le_one _⟩) (by unfold freeHoleDensity; fun_prop)).add
    (key (φ := fun z => scattered kF u y (z - r))
      (fun _ => ⟨sq_nonneg _, scattered_le (H.norm_le _)⟩) (by fun_prop))).of_le fun z =>
        (mul_le_mul_of_nonneg_left (norm_green_le u (z - r) y) (sqrt_nonneg _)).trans_eq
          (mul_add ..)).integral_sq_le fun _ => by positivity)
  --> ⊢ … = ∫ (z : Space), (√(ν * ‖v z - 1‖ ^ p) * ‖green kF u (z - r) y‖) ^ 2
  simp (disch := positivity) only [mul_pow, sq_sqrt, mul_assoc, integral_const_mul]
  --> ⊢ (seen p v fun z => holeDensity kF u y (z - r)) = ν * ∫ (a : Space), ‖v a - 1‖ ^ p * ‖green kF u (a - r) y‖ ^ 2
  rfl

end IsDressed

/-! ### The effect of a second kick -/

/-- Minors between free holes give the one- and two-body density matrices. -/
theorem minor_freeHole [IsFermi kF] (hu : IsKick u) (A B : Dipole) :
    minor (toeplitz kF u) (freeHole kF A.1) (freeHole kF A.2) = seaMoment kF u ![A.1] ![A.2] / ν ∧
    minor (toeplitz kF u + ketBra (freeHole kF B.2) (freeHole kF B.1))
        (freeHole kF A.1) (freeHole kF A.2) =
      seaMoment kF u ![A.1, B.1] ![A.2, B.2] / ν ^ 2 + seaMoment kF u ![A.1] ![A.2] / ν := by
  have e (A : Dipole) :
      ketBra (freeHole kF A.2) (freeHole kF A.1) = (ν : ℂ)⁻¹ • sourceOp kF (ofDipole A) := by
    rw [sourceOp_ofDipole, smul_ketBra, ← mul_self_sqrt ν_pos.le]
    --> ⊢ ketBra (freeHole kF A.2) (freeHole kF A.1) = ketBra ((↑(√ν * √ν))⁻¹ • fermiVec kF A.2) (fermiVec kF A.1)
    refine ContinuousLinearMap.ext fun h => ?_
    --> h : Orbital
    --> ⊢ (ketBra (freeHole kF A.2) (freeHole kF A.1)) h = (ketBra ((↑(√ν * √ν))⁻¹ • fermiVec kF A.2) (fermiVec kF A.1)) h
    rw [ketBra_apply, ketBra_apply, inner_freeHole, freeHole, smul_smul, smul_smul]
    --> ⊢ ((↑√ν)⁻¹ * ⟪fermiVec kF A.1, h⟫ * (↑√(fermiKernel 1 0))⁻¹) • fermiVec kF A.2 = (⟪fermiVec kF A.1, h⟫ * (↑(√ν * √ν))⁻¹) • fermiVec kF A.2
    exact congrArg (· • _) (by push_cast; /-> ⊢ (↑√ν)⁻¹ * ⟪fermiVec kF A.1, h⟫ * (↑√(fermiKernel 1 0))⁻¹ = ⟪fermiVec kF A.1, h⟫ * (↑√ν * ↑√ν)⁻¹ -/ ring)
  have h₁ := sourceDet_smul_sourceOp (kF := kF) hu.integrable
  --> h₁ : ∀ (c : ℂ) (A : ComplexEnds), sourceDet kF u (c • sourceOp kF A) = seaDet kF u + c * complexMoment kF u A
  have h₂ := sourceDet_two (kF := kF) hu.integrable
  --> h₂ : ∀ (c c' : ℂ) (A B : ComplexEnds), sourceDet kF u (c • sourceOp kF A + c' • sourceOp kF B) = seaDet kF u + c * complexMoment kF u A + c' * complexMoment kF u B + c * c' * doubleMoment kF u A B
  simp only [sourceDet, ← hu.toeplitz_eq, ← add_assoc] at h₁ h₂
  --> h₁ : ∀ (c : ℂ) (A : ComplexEnds), fredholmDet (toeplitz kF u + c • sourceOp kF A) = …
  --> h₂ : ∀ (c c' : ℂ) (A B : ComplexEnds), fredholmDet (toeplitz kF u + c • sourceOp kF A + c' • sourceOp kF B) = …
  rw [minor, minor, add_right_comm, e, e, h₂, h₁, h₁, ← hu.seaDet_eq, doubleMoment_ofDipole,
    complexMoment_ofDipole]
  --> ⊢ seaDet kF u + (↑ν)⁻¹ * seaMoment kF u ![A.1] ![A.2] - seaDet kF u = seaMoment kF u ![A.1] ![A.2] / ↑ν ∧ seaDet kF u + (↑ν)⁻¹ * seaMoment kF u ![A.1] ![A.2] + (↑ν)⁻¹ * complexMoment kF u (ofDipole B) + (↑ν)⁻¹ * (↑ν)⁻¹ * … - (seaDet kF u + (↑ν)⁻¹ * complexMoment kF u (ofDipole B)) = seaMoment kF u ![A.1, B.1] ![A.2, B.2] / ↑ν ^ 2 + seaMoment kF u ![A.1] ![A.2] / ↑ν
  constructor <;> ring

variable (hu : IsWeakKick kF u) (hκ : ‖seaInverse kF u‖ ≤ κ)
include hu hκ

/-- **A second kick** `v` shifts the entry of `A` by `l`, up to terms of the second order. -/
theorem exists_shift [IsFermi kF] (hv : IsKick v) (A B : Dipole) :
    let w (z : Space) := u z * v z
    let S (n : ℕ) (y : Space) := seen n v (holeDensity kF u y)
    let M (A : Dipole) := seaMoment kF w ![A.1] ![A.2] / ν
    let M₂ := seaMoment kF w ![A.1, B.1] ![A.2, B.2] / ν ^ 2
    ∃ l : ℂ, ‖l‖ ≤ 2⁻¹ * (S 1 A.1 + S 1 A.2) ∧ ‖l‖ ≤ κ * √(S 2 A.2) ∧
      ‖M A - seaDet kF w * green kF u A.1 A.2‖ ≤ √(S 2 A.2) ∧
      ‖M A - seaDet kF w * (green kF u A.1 A.2 - l)‖ ≤ √(S 2 A.1) * √(S 2 A.2) ∧
      ‖M₂ - M B * green kF u A.1 A.2‖ ≤ √(S 2 A.2) + √(holeDensity kF u A.2 B.1) ∧
      ‖M₂ - M B * (green kF u A.1 A.2 - l)‖ ≤ (√(S 2 A.1) + √(holeDensity kF u A.1 B.2)) *
        (√(S 2 A.2) + √(holeDensity kF u A.2 B.1)) := by
  have hw := hu.mul hv
  --> hw : IsKick fun x => u x * v x
  have hi : Integrable fun z => u z * (v z - 1) := hv.integrable.mul_of_top_right hu.memLp
  have hg : MemLp (fun z => u z * (v z - 1)) ⊤ := hu.memLp.fun_mul hv.memLp_sub_one
  have hn (z) : ‖u z * (v z - 1)‖ = ‖v z - 1‖ := by rw [norm_mul, hu.norm_eq, one_mul]
  -- Treat the second kick as a perturbation of the first.
  have e : toeplitz kF (fun z => u z * v z) =
      toeplitz kF u + compress kF fun z => u z * (v z - 1) := by
    rw [hw.toeplitz_eq, hu.toeplitz_eq, add_assoc,
      ← (isFrame_fermiVec kF).mixture_add hu.integrable hi]
    --> ⊢ (1 + mixture volume (fermiVec kF) fun x => u x * v x - 1) = 1 + mixture volume (fermiVec kF) fun x => u x - 1 + u x * (v x - 1)
    simp only [mul_sub_one, sub_add_sub_cancel']
  obtain ⟨h', h₁, h₂, h₃⟩ : ∃ h', ‖h'‖ ≤ κ ∧ star (toeplitz kF u) h' = freeHole kF A.1 ∧
      ∀ z, ‖⟪freeHole kF z, h'⟫‖ = ‖green kF u z A.1‖ :=
    ⟨_, norm_apply_freeHole_le ((norm_star _).trans_le hκ) A.1,
      ext_inner_left ℂ fun _ => by rw [inner_star_apply, inner_star_apply, seaInverse_toeplitz hu],
      fun z => by rw [inner_star_apply, norm_inner_symm, ← green_eq_inner, green_comm hu]⟩
  -- Each change is bounded by what the dressed holes of the first see of it.
  have hl := norm_inner_compress_le (kF := kF) hi hn h' (seaInverse kF u (freeHole kF A.2))
  --> hl : ‖⟪h', (compress kF fun z => u z * (v z - 1)) ((seaInverse kF u) (freeHole kF A.2))⟫‖ ≤ 2⁻¹ * ((seen 1 v fun x => ‖⟪freeHole kF x, h'⟫‖ ^ 2) + seen 1 v fun x => ‖⟪freeHole kF x, (seaInverse kF u) (freeHole kF A.2)⟫‖ ^ 2)
  have hp := (norm_compress_le_seen (kF := kF) hg hi hn h').2
  --> hp : ‖(star (compress kF fun z => u z * (v z - 1))) h'‖ ≤ √(seen 2 v fun x => ‖⟪freeHole kF x, h'⟫‖ ^ 2)
  have hq := (norm_compress_le_seen (kF := kF) hg hi hn (seaInverse kF u (freeHole kF A.2))).1
  --> hq : ‖(compress kF fun z => u z * (v z - 1)) ((seaInverse kF u) (freeHole kF A.2))‖ ≤ √(seen 2 v fun x => ‖⟪freeHole kF x, (seaInverse kF u) (freeHole kF A.2)⟫‖ ^ 2)
  have key (h' p e') := norm_minor_sub_le (hw.hasDet kF) (hw.norm_toeplitz_apply_le kF) (h' := h')
    (a := freeHole kF A.1) (p := p) (h := seaInverse kF u (freeHole kF A.2))
    (by rw [e, add_apply, toeplitz_seaInverse hu]) e' (freeHole kF B.1) (freeHole kF B.2)
  have first := key 0 _ ((map_zero _).trans (add_neg_cancel _).symm)
  specialize key h' _ (by rw [e, star_add, add_apply, h₂])
  unfold holeDensity
  --> ⊢ let w := fun z => u z * v z; let S := fun n y => seen n v fun z => ‖green kF u z y‖ ^ 2; let M := …; let M₂ := …; ∃ l, ‖l‖ ≤ 2⁻¹ * (S 1 A.1 + S 1 A.2) ∧ ‖l‖ ≤ κ * √(S 2 A.2) ∧ … ∧ … ∧ ‖M₂ - M B * green kF u A.1 A.2‖ ≤ √(S 2 A.2) + √(‖green kF u B.1 A.2‖ ^ 2) ∧ … ≤ (√(S 2 A.1) + √(‖green kF u B.2 A.1‖ ^ 2)) * (√(S 2 A.2) + √(‖green kF u B.1 A.2‖ ^ 2))
  simp only [(minor_freeHole hw _ A).1, (minor_freeHole hw A B).2, add_sub_cancel_right,
    ← hw.seaDet_eq, h₃, ← green_eq_inner, norm_inner_symm h' (freeHole kF _), norm_neg,
    sqrt_sq (norm_nonneg _), inner_zero_left, sub_zero, norm_zero, add_zero] at hl hp hq first key ⊢
  --> hl : … ≤ 2⁻¹ * ((seen 1 v fun x => ‖green kF u x A.1‖ ^ 2) + seen 1 v fun x => ‖green kF u x A.2‖ ^ 2)
  --> hp : ‖(star (compress kF fun z => u z * (v z - 1))) h'‖ ≤ √(seen 2 v fun x => ‖green kF u x A.1‖ ^ 2)
  --> hq : … ≤ √(seen 2 v fun x => ‖green kF u x A.2‖ ^ 2)  ⊢ (long)
  exact ⟨_, hl,
    (norm_inner_le_norm _ _).trans (mul_le_mul_of_nonneg h₁ hq (norm_nonneg _) (sqrt_nonneg _)),
    key.1.trans (by grw [norm_freeHole_le, one_mul, hq]), key.2.1.trans (by grw [hp, hq]),
    first.2.2.trans (by grw [hq, norm_freeHole_le, norm_freeHole_le, norm_freeHole_le]; /-> ⊢ 1 * 1 * (√(seen 2 v fun x => ‖green kF u x A.2‖ ^ 2) * 1 + ‖green kF u B.1 A.2‖) ≤ √(seen 2 v fun z => ‖green kF u z A.2‖ ^ 2) + ‖green kF u B.1 A.2‖ -/ simp),
    key.2.2.trans (by grw [hp, hq, norm_freeHole_le, norm_freeHole_le, mul_one, mul_one])⟩

/-- The scattered wave at `z` is bounded by what a free hole there sees of the kick. -/
theorem scattered_le_seen [IsFermi kF] (z y : Space) :
    scattered kF u y z ≤ κ ^ 2 * seen 2 u fun t => freeHoleDensity kF (t - z) := by
  -- Use the hole's integral equation, and move the kick to the other side.
  have e := toeplitz_seaInverse hu (freeHole kF y)
  --> e : (toeplitz kF u) ((seaInverse kF u) (freeHole kF y)) = freeHole kF y
  have h := (norm_compress_le_seen (kF := kF) hu.memLp_sub_one hu.integrable
    (fun _ => rfl) (freeHole kF z)).2
  --> h : ‖(star (compress kF fun x => u x - 1)) (freeHole kF z)‖ ≤ √(seen 2 u fun x => ‖⟪freeHole kF x, freeHole kF z⟫‖ ^ 2)
  simp only [norm_inner_freeHole_sq] at h
  --> h : ‖(star (compress kF fun x => u x - 1)) (freeHole kF z)‖ ≤ √(seen 2 u fun x => freeHoleDensity kF (x - z))
  rw [hu.toeplitz_eq, add_apply, one_apply_eq_self] at e
  --> e : (seaInverse kF u) (freeHole kF y) + (mixture volume (fermiVec kF) fun x => u x - 1) ((seaInverse kF u) (freeHole kF y)) = freeHole kF y
  rw [← sq_sqrt (x := seen ..) (mul_nonneg ν_pos.le (by unfold freeHoleDensity; /-> ⊢ 0 ≤ ∫ (z_1 : Space), ‖u z_1 - 1‖ ^ 2 * (fermiKernel kF (z_1 - z) / ν) ^ 2 -/ positivity)),
    ← mul_pow]
  --> ⊢ scattered kF u y z ≤ (κ * √(seen 2 u fun t => freeHoleDensity kF (t - z))) ^ 2
  refine scattered_le ?_
  --> ⊢ ‖green kF u z y‖ ≤ ‖⟪freeHole kF z, freeHole kF y⟫‖ + κ * √(seen 2 u fun t => freeHoleDensity kF (t - z))
  rw [green_eq_inner, eq_sub_of_add_eq e, inner_sub_right]
  --> ⊢ ‖⟪freeHole kF z, freeHole kF y⟫ - ⟪freeHole kF z, (mixture volume (fermiVec kF) fun x => u x - 1) ((seaInverse kF u) (freeHole kF y))⟫‖ ≤ …
  refine norm_sub_le_of_le le_rfl ?_
  --> ⊢ ‖⟪freeHole kF z, (mixture volume (fermiVec kF) fun x => u x - 1) ((seaInverse kF u) (freeHole kF y))⟫‖ ≤ κ * √(seen 2 u fun t => freeHoleDensity kF (t - z))
  rw [norm_inner_symm, ← inner_star_apply]
  --> ⊢ ‖⟪(seaInverse kF u) (freeHole kF y), (star …) (freeHole kF z)⟫‖ ≤ …
  exact (norm_inner_le_norm _ _).trans
    (mul_le_mul_of_nonneg (norm_apply_freeHole_le hκ y) h (norm_nonneg _) (sqrt_nonneg _))

/-- What the scattered wave sees of another kick is bounded by what free holes see. -/
theorem seen_scattered_le [IsFermi kF] (hv : IsKick v) (hp : p ≠ 0) (y r : Space) :
    seen p v (fun z => scattered kF u y (z - r)) ≤
      κ ^ 2 * seen 2 u fun t => seen p v fun z => freeHoleDensity kF (z - (t - -r)) := …  -- left out, as it's much like another proof

end Jellium.Growth

end Jellium.Upper.Growth.Holes

section Jellium.Upper.Growth.SpinPair

/-!
# The correlation for one pair of spins

If each dipole's hole didn't feel the other dipole, their density matrix would be the joint
determinant of the two seas times their own entries. `spinResidual` is what that leaves out. We
bound it for distant dipoles, where it is small.
-/

open MeasureTheory Finset Real Jellium.Kick Jellium.Dipoles Jellium.Math
open scoped Shortcuts

namespace Jellium.Growth

variable {J : ℕ → Space → ℝ} {A B : Dipole} {κ κ' g g' δ δ' α : ℝ}

/-- The density matrix for parallel spins (`τ = 0`) or opposite ones, less the mean of both kicks
times the own entries. The first dipole's own sea is `kF 0`, and the other one `kF 1`. -/
noncomputable def spinResidual (kF : ℕ → ℝ) (J : ℕ → Space → ℝ) (τ : ℕ) (A B : Dipole) : ℂ :=
  let w (s t : ℕ) (z : Space) := dipoleKick (J s) A z * dipoleKick (J t) B z
  cis (J τ (B.1 - A.1) - J τ (B.2 - A.2)) *
      (if τ = 0 then
        seaMoment (kF 0) (w 0 0) ![A.1, B.1] ![A.2, B.2] / ν ^ 2 * seaDet (kF 1) (w 1 1) else
        seaMoment (kF 0) (w 0 1) ![A.1] ![A.2] / ν * (seaMoment (kF 1) (w 1 0) ![B.1] ![B.2] / ν)) -
    ownEntry (kF 0) J A * ownEntry (kF τ) J B *
      (seaDet (kF (1 - τ)) (w (1 - τ) 1) * seaDet (kF τ) (w τ 0))

/-- The phase between the two electrons is near 1, unless an end of one dipole feels the other's
kick. -/
theorem IsCentral.norm_phase_le {f : Space → ℝ} (hf : IsCentral f) (A B : Dipole) :
    ‖cis (f (B.1 - A.1) - f (B.2 - A.2)) - 1‖ ≤
      ‖dipoleKick f A B.1 - 1‖ + ‖dipoleKick f B A.2 - 1‖ := …  -- left out, as it's much like another proof

end Jellium.Growth

end Jellium.Upper.Growth.SpinPair

section Jellium.Upper.Growth.Spins

/-!
# The residual, for each pair of spins

Once the coherent part is taken out with the true entries, the determinants are only a common
factor, of modulus at most 1. What remains is the phase between the two electrons, what the hole of
each dipole sees of the other's field, and exchange.

A hole *sees* the integral of its density times a power of `‖v - 1‖`, where `v` is the other
dipole's kick. The main statement is `norm_spinResidual_le`.
-/

open MeasureTheory Finset Real Jellium.Kick Jellium.Dipoles Jellium.Math Jellium.TwoSided
open scoped Shortcuts

namespace Jellium.Growth

variable {kF : Fermi}

/-- Bounds for a dipole's kick on its own sea: `κ` on the inverse of its Toeplitz operator, `g` on
its own entry, and `δ` on the distance of each dressed hole from a multiple of the free one. -/
structure HasHole (kF : Fermi) (J : ℕ → Space → ℝ) (A : Dipole) (κ g δ : ℝ) : Prop where
  weak : IsWeakKick kF (dipoleKick (J 0) A)
  inverse : ‖seaInverse kF (dipoleKick (J 0) A)‖ ≤ κ
  entry : ‖ownEntry kF J A‖ ≤ g
  fst : IsDressed kF (dipoleKick (J 0) A) A.1 δ
  snd : IsDressed kF (dipoleKick (J 0) A) A.2 δ

variable {J : ℕ → Space → ℝ} {A B : Dipole} {κ κ' g g' δ δ' α : ℝ}

/-- A phase below a right angle is within `sin α` of a constant, which excites nothing. -/
theorem hasHole_of_phase (hJ : Integrable (J 0)) (h : ∀ z, |J 0 (z - A.1) - J 0 (z - A.2)| ≤ α)
    (hα : α < π / 2) : HasHole kF J A (1 / cos α) (1 / cos α) (1 / cos α) := by
  have hu : IsWeakKick kF (dipoleKick (J 0) A) :=
    isWeakKick_cis ((hJ.comp_sub_right _).sub (hJ.comp_sub_right _)) h hα
  suffices H : _ from ⟨hu, H,
    (norm_pairing_le (norm_freeHole_le _) (norm_apply_freeHole_le H _)).trans_eq (one_mul _),
    .of_norm_le H, .of_norm_le H⟩
  --> ⊢ ‖seaInverse (↑kF) (dipoleKick (J 0) A)‖ ≤ 1 / cos α
  have hc : 0 < cos α := cos_pos_of_mem_Ioo ⟨by linarith [(abs_nonneg _).trans (h 0)], hα⟩
  have key (t : ℝ) (ht : |t| ≤ α) : ‖cis t - cos α‖ ≤ |sin α| := by
    have := cos_le_cos_of_nonneg_of_le_pi (abs_nonneg t) (by linarith [pi_pos]) ht
    --> this : cos α ≤ cos |t|
    rw [Complex.norm_eq_sqrt_sq_add_sq, sqrt_le_left (abs_nonneg _)]
    --> ⊢ (cis t - ↑(cos α)).re ^ 2 + (cis t - ↑(cos α)).im ^ 2 ≤ |sin α| ^ 2
    simp only [cis, Complex.sub_re, Complex.sub_im, Complex.exp_ofReal_mul_I_re, sq_abs,
      Complex.exp_ofReal_mul_I_im, Complex.ofReal_re, Complex.ofReal_im, cos_abs] at this ⊢
    --> this : cos α ≤ cos t  ⊢ (cos t - cos α) ^ 2 + (sin t - 0) ^ 2 ≤ sin α ^ 2
    linear_combination 2 * cos α * this + sin_sq t - sin_sq α
  have : ‖excitation kF (dipoleKick (J 0) A · - cos α)‖ ≤ 1 * (|sin α| * 1) :=
    norm_mul_le_of_le norm_one_sub_fermiProj_le (norm_mul_le_of_le
      (norm_mulOp_le (hu.memLp.sub (memLp_top_const _)) fun z => key _ (h z)) norm_fermiProj_le)
  rw [excitation_sub kF hu.memLp (memLp_top_const _), excitation.eq_1 _ fun _ => cos α, mulOp_const,
    smul_one_mul, mul_smul_comm, one_sub_mul, fermiProj_mul_self, sub_self, smul_zero, sub_zero,
    one_mul, mul_one] at this
  --> this : ‖excitation (↑kF) (dipoleKick (J 0) A)‖ ≤ |sin α|
  simpa only [sq_abs, ← cos_sq', sqrt_sq hc.le] using norm_seaInverse_le hu this
    ((sq_lt_one_iff_abs_lt_one _).1 (by linarith [sin_sq α, pow_pos hc 2]))

theorem HasHole.ownEntry_motion (H : HasHole kF J A κ g δ) (hJ : IsCentral (J 0))
    (m : RigidMotion) : ownEntry kF J (m A.1, m A.2) = ownEntry kF J A := by
  rw [ownEntry, hJ.kick_motion, green_motion _ _ _ H.weak, ownEntry]

/-- These bounds are invariant under rigid motions. -/
theorem HasHole.motion (H : HasHole kF J A κ g δ) (hJ : IsCentral (J 0)) (m : RigidMotion) :
    HasHole kF J (m A.1, m A.2) κ g δ := by
  refine ⟨?_, ?_, H.ownEntry_motion hJ m ▸ H.entry, ?_, ?_⟩ <;> rw [hJ.kick_motion]
  --> ⊢ IsWeakKick ↑kF fun z => dipoleKick (J 0) A ((AffineIsometryEquiv.symm m) z)
  exacts [isWeakKick_motion m H.weak, (isTransported_seaInverse m H.weak).norm_le H.inverse,
    H.fst.motion H.weak m, H.snd.motion H.weak m]

/-- The normalised minors of a pure phase obey the Pauli principle. -/
theorem norm_seaMoment_div_le {u : Space → ℂ} (hu : IsKick u) {k : ℕ} (x y : Fin k → Space) :
    ‖seaMoment kF u x y / ν ^ k‖ ≤ ((kF : ℝ) ^ 3) ^ k := by
  rw [norm_div, norm_pow, Complex.norm_of_nonneg ν_pos.le, div_le_iff₀ (pow_pos ν_pos k), ← mul_pow,
    ← fermiKernel_zero_eq_mul]
  --> ⊢ ‖seaMoment (↑kF) u x y‖ ≤ fermiKernel (↑kF) 0 ^ k
  exact hu.norm_seaMoment_le kF x y

section

variable {kF : ℕ → Fermi} {τ : ℕ} (hA : HasHole (kF 0) J A κ g δ)
  (hB : HasHole (kF τ) J B κ' g' δ') (hτ : τ < 2)
include hA hB hτ

/-- The meter only damps the residual. -/
theorem norm_residual_le_spinResidual
    (h : -noise (J 2) A A / 2 + -noise (J 2) B B / 2 + -noise (J 2) A B ≤ 0) :
    ‖residual kF J τ A B‖ ≤ ‖spinResidual (kF ·) J τ A B‖ := by
  refine (congrArg norm ?_).trans_le
    ((norm_mul_le_of_le ((Complex.norm_of_nonneg (exp_nonneg _)).trans_le (exp_le_one_iff.2 h))
      le_rfl).trans_eq (one_mul _))
  --> ⊢ TwoSided.residual kF J τ A B = ↑(rexp (-noise (J 2) A A / 2 + -noise (J 2) B B / 2 + -noise (J 2) A B)) * …
  have := Complex.ofReal_ne_zero.2 ν_pos.ne'
  --> this : ↑ν ≠ 0
  interval_cases τ
  --> hB : HasHole (kF 0) J B κ' g' δ';  hτ : 0 < 2
  --> ⊢ TwoSided.residual kF J 0 A B = … * spinResidual (fun x => ↑(kF x)) J 0 A B
  all_goals
    simp (disch := decide) only [TwoSided.residual, spinConnected, upAndDown, meteredConnected,
      coherent, damped, kickedGamma₁, kickedGamma₂, bySpins, ite_eq_left, ite_eq_right,
      spinResidual, ownEntry, exp_add, seaMoment_eq_det_green hA.weak,
      seaMoment_eq_det_green hB.weak, Matrix.det_fin_one, Matrix.of_apply, Matrix.cons_val_zero,
      Nat.reduceSub, Complex.ofReal_mul, Complex.ofReal_pow]
    field

variable (hJ : ∀ s < 3, IsCentral (J s)) 
include hJ

/-- The Pauli principle bounds the residual pointwise. -/
theorem norm_spinResidual_le_mul :
    ‖spinResidual (kF ·) J τ A B‖ ≤ (kF 0 : ℝ) ^ 3 * (kF τ : ℝ) ^ 3 + g * g' := by
  have hw (s t) (hs : s < 3 := by omega) (ht : t < 3 := by omega) :=
    (isKick_dipoleKick (hJ s hs).1 A).mul (isKick_dipoleKick (hJ t ht).1 B)
  --> hw : ∀ (s t : ℕ), autoParam (s < 3) norm_spinResidual_le_mul._auto_1_1 → autoParam (t < 3) norm_spinResidual_le_mul._auto_1_3 → IsKick fun x => dipoleKick (J s) A x * dipoleKick (J t) B x
  refine (norm_sub_le_of_le
    (norm_mul_le_of_le (r₂ := (kF 0 : ℝ) ^ 3 * (kF τ : ℝ) ^ 3) (norm_cis _).le ?_)
    (norm_mul_le_of_le (norm_mul_le_of_le hA.entry hB.entry)
      (norm_mul_le_of_le (hw (1 - τ) 1).norm_seaDet_le_one (hw τ 0).norm_seaDet_le_one))).trans_eq
    (by ring)
  interval_cases τ
  --> hB : HasHole (kF 0) J B κ' g' δ';  hτ : 0 < 2  ⊢ (long)
  · exact (norm_mul_le_of_le (norm_seaMoment_div_le (hw 0 0) _ _)
      (hw 1 1).norm_seaDet_le_one).trans_eq (by ring)
  --> hB : HasHole (kF 1) J B κ' g' δ';  hτ : 1 < 2  ⊢ (long)
  · simpa only [pow_one, one_ne_zero, ite_false] using
      norm_mul_le_of_le (norm_seaMoment_div_le (k := 1) (hw 0 1) _ _)
        (norm_seaMoment_div_le (k := 1) (hw 1 0) _ _)

/-- **The residual is small unless the dipoles or their holes meet.** Of the two bounds in the
minimum, the first is quadratic in the holes, and decays faster. The other has the smaller norm. -/
theorem norm_spinResidual_le :
    let φ := holeDensity (kF 0) (dipoleKick (J 0) A)
    let S (n : ℕ) (y : Space) := seen n (dipoleKick (J τ) B) (φ y)
    let S' (n : ℕ) (y : Space) :=
      seen n (dipoleKick (J τ) A) (holeDensity (kF τ) (dipoleKick (J 0) B) y)
    ‖spinResidual (kF ·) J τ A B‖ ≤
      g * g' * (‖dipoleKick (J τ) A B.1 - 1‖ + ‖dipoleKick (J τ) B A.2 - 1‖) +
        min (g' * (2⁻¹ * (S 1 A.1 + S 1 A.2)) +
            g * (2⁻¹ * (S' 1 B.1 + S' 1 B.2) + √(S' 2 B.1) * √(S' 2 B.2)) +
            κ * (√(S 2 A.2) * √(S' 2 B.2)) +
            if τ = 0 then (√(S 2 A.1) + √(φ A.1 B.2)) * (√(S 2 A.2) + √(φ A.2 B.1))
            else √(S 2 A.1) * √(S 2 A.2))
          (g * √(S' 2 B.2) + √(S 2 A.2) + if τ = 0 then √(φ A.2 B.1) else 0) := by
  have hk (s A) (hs : s < 3 := by omega) := isKick_dipoleKick (hJ s hs).1 A
  -- To first order, each kick shifts the other dipole's entry, by `l` or by `l'`.
  --> hk : ∀ (s : ℕ) (A : Dipole), autoParam (s < 3) norm_spinResidual_le._auto_1_1 → IsKick (dipoleKick (J s) A)
  obtain ⟨l, l₁, l₂, a₁, a₂, a₃, a₄⟩ := exists_shift hA.weak hA.inverse (hk τ B) A B
  --> l : ℂ
  --> l₁ : ‖l‖ ≤ 2⁻¹ * ((fun n y => seen n (dipoleKick (J τ) B) (holeDensity (↑(kF 0)) (dipoleKick (J 0) A) y)) 1 A.1 + (fun n y => seen n (dipoleKick (J τ) B) (holeDensity (↑(kF 0)) (dipoleKick (J 0) A) y)) 1 A.2)
  --> l₂ : ‖l‖ ≤ κ * √((fun n y => seen n (dipoleKick (J τ) B) (holeDensity (↑(kF 0)) (dipoleKick (J 0) A) y)) 2 A.2)
  --> a₁ : ‖(fun A_1 => seaMoment (↑(kF 0)) (fun z => dipoleKick (J 0) A z * dipoleKick (J τ) B z) ![A_1.1] ![A_1.2] / ↑ν) A - (seaDet ↑(kF 0) fun z => dipoleKick (J 0) A z * dipoleKick (J τ) B z) * green (↑(kF 0)) (dipoleKick (J 0) A) A.1 A.2‖ ≤ √((fun n y => seen n (dipoleKick (J τ) B) (holeDensity (↑(kF 0)) (dipoleKick (J 0) A) y)) 2 A.2)
  obtain ⟨l', l₃, -, b₁, b₂, -⟩ := exists_shift hB.weak hB.inverse (hk τ A) B A
  --> l' : ℂ
  --> l₃ : ‖l'‖ ≤ 2⁻¹ * ((fun n y => seen n (dipoleKick (J τ) A) (holeDensity (↑(kF τ)) (dipoleKick (J 0) B) y)) 1 B.1 + (fun n y => seen n (dipoleKick (J τ) A) (holeDensity (↑(kF τ)) (dipoleKick (J 0) B) y)) 1 B.2)
  --> b₁ : ‖(fun A_1 => seaMoment (↑(kF τ)) (fun z => dipoleKick (J 0) B z * dipoleKick (J τ) A z) ![A_1.1] ![A_1.2] / ↑ν) B - (seaDet ↑(kF τ) fun z => dipoleKick (J 0) B z * dipoleKick (J τ) A z) * green (↑(kF τ)) (dipoleKick (J 0) B) B.1 B.2‖ ≤ √((fun n y => seen n (dipoleKick (J τ) A) (holeDensity (↑(kF τ)) (dipoleKick (J 0) B) y)) 2 B.2)
  simp only [mul_comm (dipoleKick (J 0) B _)] at b₁ b₂
  --> b₁ : ‖seaMoment (↑(kF τ)) (fun z => dipoleKick (J τ) A z * dipoleKick (J 0) B z) ![B.1] ![B.2] / ↑ν - (seaDet ↑(kF τ) fun z => dipoleKick (J τ) A z * dipoleKick (J 0) B z) * …‖ ≤ √(seen 2 (dipoleKick (J τ) A) (holeDensity (↑(kF τ)) (dipoleKick (J 0) B) B.2))
  --> b₂ : ‖seaMoment (↑(kF τ)) (fun z => dipoleKick (J τ) A z * dipoleKick (J 0) B z) ![B.1] ![B.2] / ↑ν - (seaDet ↑(kF τ) fun z => dipoleKick (J τ) A z * dipoleKick (J 0) B z) * (green (↑(kF τ)) (dipoleKick (J 0) B) B.1 B.2 - l')‖ ≤ √(seen 2 (dipoleKick (J τ) A) (holeDensity (↑(kF τ)) (dipoleKick (J 0) B) B.1)) * √(seen 2 (dipoleKick (J τ) A) (holeDensity (↑(kF τ)) (dipoleKick (J 0) B) B.2))
  have phase := (hJ τ (by omega)).norm_phase_le A B
  --> phase : ‖cis (J τ (B.1 - A.1) - J τ (B.2 - A.2)) - 1‖ ≤ ‖dipoleKick (J τ) A B.1 - 1‖ + ‖dipoleKick (J τ) B A.2 - 1‖
  have hZ := ((hk (1 - τ) A).mul (hk 1 B)).norm_seaDet_le_one (kF := kF (1 - τ))
  --> hZ : ‖seaDet ↑(kF (1 - τ)) fun x => dipoleKick (J (1 - τ)) A x * dipoleKick (J 1) B x‖ ≤ 1
  have hD := ((hk τ A).mul (hk 0 B)).norm_seaDet_le_one (kF := kF τ)
  --> hD : ‖seaDet ↑(kF τ) fun x => dipoleKick (J τ) A x * dipoleKick (J 0) B x‖ ≤ 1
  have hM := (norm_seaMoment_div_le ((hk τ A).mul (hk 0 B)) ![B.1] ![B.2]).trans
    ((pow_one _).trans_le (pow_le_one₀ (kF τ).nonneg (kF τ).le_one))
  --> hM : ‖seaMoment (↑(kF τ)) (fun x => dipoleKick (J τ) A x * dipoleKick (J 0) B x) ![B.1] ![B.2] / ↑ν ^ Nat.succ 0‖ ≤ 1
  have mul := @norm_mul_le_of_le ℂ _
  --> mul : ∀ {a₁ a₂ : ℂ} {r₁ r₂ : ℝ}, ‖a₁‖ ≤ r₁ → ‖a₂‖ ≤ r₂ → ‖a₁ * a₂‖ ≤ r₁ * r₂
  have key {x y : ℂ} {E F : ℝ} (far : ‖x‖ ≤ E) (whole : ‖y‖ ≤ F) (e : _ = _) :=
    norm_add_le_of_le (mul (mul (mul hA.entry hB.entry) (mul hZ hD)) phase) <|
      mul (norm_cis (J τ (B.1 - A.1) - J τ (B.2 - A.2))).le <|
      le_min (norm_add_le_of_le far <| mul hZ <|
          norm_sub_le_of_le (mul hA.entry (norm_sub_le_of_le b₂ (mul hD l₃)))
            (norm_add_le_of_le (mul l₂ b₁) (mul l₁ (mul hD hB.entry))))
        ((congrArg norm e).trans_le (norm_add_le_of_le whole (mul hZ (mul hA.entry b₁))))
  interval_cases τ
  on_goal 2 => refine (congrArg norm ?_).trans_le ((key (mul a₂ hM) (mul a₁ hM) ?_).trans_eq ?_)
  --> hB : HasHole (kF 0) J B κ' g' δ';  hτ : 0 < 2
  --> l₁ : ‖l‖ ≤ 2⁻¹ * ((fun n y => seen n (dipoleKick (J 0) B) …) 1 A.1 + (fun n y => seen n (dipoleKick (J 0) B) …) 1 A.2)
  --> l₂ : ‖l‖ ≤ κ * √((fun n y => seen n (dipoleKick (J 0) B) (holeDensity (↑(kF 0)) (dipoleKick (J 0) A) y)) 2 A.2)
  --> a₁ : ‖(fun A_1 => seaMoment (↑(kF 0)) (fun z => dipoleKick (J 0) A z * dipoleKick (J 0) B z) ![A_1.1] ![A_1.2] / ↑ν) A - (seaDet ↑(kF 0) fun z => dipoleKick (J 0) A z * dipoleKick (J 0) B z) * …‖ ≤ √((fun n y => seen n (dipoleKick (J 0) B) …) 2 A.2)
  --> l₃ : ‖l'‖ ≤ 2⁻¹ * ((fun n y => seen n (dipoleKick (J 0) A) (holeDensity (↑(kF 0)) (dipoleKick (J 0) B) y)) 1 B.1 + (fun n y => seen n (dipoleKick (J 0) A) (holeDensity (↑(kF 0)) (dipoleKick (J 0) B) y)) 1 B.2)
  --> b₁ : ‖seaMoment (↑(kF 0)) (fun z => dipoleKick (J 0) A z * dipoleKick (J 0) B z) ![B.1] ![B.2] / ↑ν - (seaDet ↑(kF 0) fun z => dipoleKick (J 0) A z * dipoleKick (J 0) B z) * green (↑(kF 0)) (dipoleKick (J 0) B) B.1 B.2‖ ≤ √(seen 2 (dipoleKick (J 0) A) (holeDensity (↑(kF 0)) (dipoleKick (J 0) B) B.2))
  --> b₂ : ‖seaMoment (↑(kF 0)) (fun z => dipoleKick (J 0) A z * dipoleKick (J 0) B z) ![B.1] ![B.2] / ↑ν - (seaDet ↑(kF 0) fun z => dipoleKick (J 0) A z * dipoleKick (J 0) B z) * (green (↑(kF 0)) (dipoleKick (J 0) B) B.1 B.2 - l')‖ ≤ √(seen 2 (dipoleKick (J 0) A) (holeDensity (↑(kF 0)) (dipoleKick (J 0) B) B.1)) * √(seen 2 (dipoleKick (J 0) A) (holeDensity (↑(kF 0)) (dipoleKick (J 0) B) B.2))
  --> phase : ‖cis (J 0 (B.1 - A.1) - J 0 (B.2 - A.2)) - 1‖ ≤ ‖dipoleKick (J 0) A B.1 - 1‖ + ‖dipoleKick (J 0) B A.2 - 1‖
  --> hZ : ‖seaDet ↑(kF (1 - 0)) fun x => dipoleKick (J (1 - 0)) A x * dipoleKick (J 1) B x‖ ≤ 1
  --> hD : ‖seaDet ↑(kF 0) fun x => dipoleKick (J 0) A x * dipoleKick (J 0) B x‖ ≤ 1
  --> hM : ‖seaMoment (↑(kF 0)) (fun x => dipoleKick (J 0) A x * dipoleKick (J 0) B x) ![B.1] ![B.2] / ↑ν ^ Nat.succ 0‖ ≤ 1
  --> ⊢ let φ := …; let S := fun n y => seen n (dipoleKick (J 0) B) (φ y); let S' := fun n y => seen n (dipoleKick (J 0) A) (holeDensity (↑(kF 0)) (dipoleKick (J 0) B) y); ‖spinResidual (fun x => ↑(kF x)) J 0 A B‖ ≤ g * g' * (‖dipoleKick (J 0) A B.1 - 1‖ + ‖dipoleKick (J 0) B A.2 - 1‖) + min (… + if 0 = 0 then … else √(S 2 A.1) * √(S 2 A.2)) (g * √(S' 2 B.2) + √(S 2 A.2) + if 0 = 0 then √(φ A.2 B.1) else 0)
  on_goal 1 => refine (congrArg norm ?_).trans_le ((key (mul a₄ hZ) (mul a₃ hZ) ?_).trans_eq ?_)
  all_goals
    simp only [spinResidual, ownEntry, ite_true, one_ne_zero, ite_false, Nat.reduceSub]; grobner

end

end Jellium.Growth

end Jellium.Upper.Growth.Spins

section Jellium.Upper.Growth.Residual

/-!
# The decay of the residual

Each term of its pointwise bound is a convolution of tapers, whose norm we take beyond a gap.

The dipoles lie in balls of the radii `ℓ` and `ℓ'`, and the *gap* is the distance between those. We
split each dressed hole into a free one and a scattered wave. The result, `decays_spinResidual`,
serves to bound what a window leaves out of the integral over the distance.
-/

open MeasureTheory Finset Real Numerics Jellium.Kick Jellium.Math Jellium.TwoSided
open scoped Shortcuts

namespace Jellium.Growth

variable {n : ℕ} {A B : Dipole} {κ κ' g g' δ δ' ℓ ℓ' d d' : ℝ}

/-- The series of the certificate, as functions on space. -/
noncomputable abbrev _root_.Jellium.TwoSided.seriesFun (s : ℕ) : Space → ℝ := (series s).eval

variable (H : ∀ s < 4, HasCells s)
include H

theorem isCentral_series (s : ℕ) (hs : s < 3) : IsCentral (seriesFun s) :=
  ⟨(Radial.isSchwartz (F := series s) (H s (by omega)).width).integrable.re,
    fun _ _ => Radial.eval_congr _⟩

/-- The noise only damps. -/
theorem noise_nonpos (hC : ∀ k, 0 ≤ (series 2).dual.eval k) (A B : Dipole) :
    -noise (seriesFun 2) A A / 2 + -noise (seriesFun 2) B B / 2 + -noise (seriesFun 2) A B ≤ 0 := by
  have h : 0 < (series 2).width := (H 2 (by decide)).width
  have real (A) : EndsInStrip 0 (ofDipole A) := ⟨norm_zero.le, norm_zero.le⟩
  simpa only [logDamping, (Radial.continues h).noise_ofDipole, Radial.rise, mul_zero, sq, neg_zero,
      sub_self, add_zero, Complex.add_re, Complex.div_ofNat_re, Complex.neg_re, Complex.ofReal_re]
    using Radial.logDamping_le h hC (real A) (real B)

variable (T : TaperChecks) (fA : Fits A ℓ d)
include T fA

/-- What a free hole sees of the field of a dipole. -/
theorem decays_spread {s p : ℕ} (hs : s < 2) (hp : p ∈ Icc 1 2) :
    FallsOff
      (fun z => seen p (dipoleKick (seriesFun s) A) fun t => freeHoleDensity (seaOf n) (t - z)) ℓ
      (d ^ p * up_spread_decay · s p) := by
  simpa only [add_zero, mul_one, up_spread_decay] using
    T.decays_seen (H s (by omega)) hs hp fA (T.blurs_free (n := n)) (by decide)

variable (hA : HasHole (seaOf n) seriesFun A κ g δ) {y : Space}
include hA

/-- **The decay of the hole.** -/
theorem decays_hole (hy : ‖y‖ ≤ ℓ) (hδ : IsDressed (seaOf n) (dipoleKick (seriesFun 0) A) y δ) :
    FallsOff (holeDensity (seaOf n) (dipoleKick (seriesFun 0) A) y) ℓ (up_hole_decay · d κ δ) :=
  fun gap =>
    have h₁ := zero_add ℓ ▸ ((T.decays 0).of_le (T.freeHoleDensity_le (n := n))).sub_const hy gap
    have h₂ := (((decays_spread H T fA two_pos (p := 2) (by decide) gap).const_mul
      (sq_nonneg κ)).of_le (scattered_le_seen hA.weak hA.inverse · y)).min
      (hδ.outerNormLe_scattered.mono_measure Measure.restrict_le_self)
    (h₁.sqrt_add_mul h₂ h₁ h₂).of_le fun z =>
      (sq _).trans_le (mul_self_le_mul_self (norm_nonneg _) (norm_green_le _ z y))

variable (fB : Fits B ℓ' d')
include fB

/-- What a dressed hole sees of the other dipole's kick decays with their distance. -/
theorem decays_seen_hole {s p : ℕ} (hs : s < 2) (hp : p ∈ Icc 1 2) (hy : ‖y‖ ≤ ℓ)
    (hδ : IsDressed (seaOf n) (dipoleKick (seriesFun 0) A) y δ) :
    FallsOff (fun r => seen p (dipoleKick (seriesFun s) B) fun z =>
        holeDensity (seaOf n) (dipoleKick (seriesFun 0) A) y (z - r))
      (ℓ + ℓ') (up_seen · s p d κ δ d') := fun gap => by
  --> ⊢ OuterNormLe (volume.restrict (beyond (ℓ + ℓ') gap)) (fun r => seen p (dipoleKick (seriesFun s) B) fun z => holeDensity (↑(seaOf n)) (dipoleKick (seriesFun 0) A) y (z - r)) ((fun x => up_seen x s p d κ δ d') gap)
  have := mem_Icc.1 hp
  --> this : 1 ≤ p ∧ p ≤ 2
  have C := H s (by omega)
  --> C : HasCells s
  have hv := isKick_dipoleKick (isCentral_series H s (by omega)).1 B
  --> hv : IsKick (dipoleKick (seriesFun s) B)
  have h₁ := add_comm ℓ' ℓ ▸ (decays_spread (n := n) H T fB hs hp).add_const hy gap
  --> h₁ : OuterNormLe (volume.restrict (beyond (ℓ + ℓ') gap)) (fun r => seen p (dipoleKick (seriesFun s) B) fun t => freeHoleDensity (↑(seaOf n)) (t - (r + y))) (d' ^ p * up_spread_decay gap s p)
  have h₂ := ((((T.decays_seen (H 0 four_pos) two_pos (p := 2) (by decide) fA
    (T.blurs_seen C hs hp fB (T.blurs_free (n := n)) (by decide))
    (by rw [up_taper_seen]; omega)).neg gap).const_mul (sq_nonneg κ)).of_le
    (seen_scattered_le hA.weak hA.inverse hv (by omega) y)).min
    ((hδ.outerNormLe_seen (by unfold dipoleKick; /-> ⊢ Measurable fun z => cis ((series s).eval (z - B.1) - (series s).eval (z - B.2)) -/ fun_prop)
      (T.decays_kick C hs hp fB).whole).mono_measure Measure.restrict_le_self)
  --> h₂ : OuterNormLe (volume.restrict (beyond (ℓ + (ℓ' + 0)) gap)) (fun r => seen p (dipoleKick (seriesFun s) B) fun z => scattered (↑(seaOf n)) (dipoleKick (seriesFun 0) A) y (z - r)) (min (κ ^ 2 * (d ^ 2 * (d' ^ p * 1) * (up_swivel 2 * up_taper_norm gap (up_taper_seen 0 2 (up_taper_seen s p 0)) 1))) (δ ^ 2 * (d' ^ p * up_cloud_norm 0 s p)))
  rw [add_zero, mul_one] at h₂
  --> h₂ : OuterNormLe (volume.restrict (beyond (ℓ + ℓ') gap)) … (min (κ ^ 2 * (d ^ 2 * d' ^ p * …)) …)
  exact (h₁.sqrt_add_mul h₂ h₁ h₂).of_le fun r => (hδ.seen_le hv (by omega) r).trans_eq (sq _)

omit hA in
/-- The `L²` norm of the residual beyond each gap between the dipoles. -/
theorem decays_spinResidual {a τ : ℕ} (hA : HasHole (seasOf a 0) seriesFun A κ g δ)
    (hB : HasHole (seasOf a τ) seriesFun B κ' g' δ') (hτ : τ < 2) :
    FallsOff (fun r => ‖spinResidual (seasOf a ·) seriesFun τ (r + A.1, r + A.2) B‖) (ℓ + ℓ')
      (up_spin_decay · τ d κ g δ d' κ' g' δ') := fun gap => by
  --> ⊢ OuterNormLe (volume.restrict (beyond (ℓ + ℓ') gap)) (fun r => ‖spinResidual (fun x => ↑(seasOf a x)) seriesFun τ (r + A.1, r + A.2) B‖) ((fun x => up_spin_decay x τ d κ g δ d' κ' g' δ') gap)
  have hJ := isCentral_series H
  --> hJ : ∀ s < 3, IsCentral (seriesFun s)
  have kick (f r) : dipoleKick f (r + A.1, r + A.2) = fun z => dipoleKick f A (z - r) := by
    unfold dipoleKick; /-> ⊢ (fun z => cis (f (z - (r + A.1, r + A.2).1) - f (z - (r + A.1, r + A.2).2))) = fun z => cis (f (z - r - A.1) - f (z - r - A.2)) -/ simp only [sub_sub]
  have hole (r y) : holeDensity (seasOf a 0) (fun z => dipoleKick (seriesFun 0) A (z - r)) (r + y) =
      fun z => holeDensity (seasOf a 0) (dipoleKick (seriesFun 0) A) y (z - r) := funext fun z => by
    --> r y z : Space
    --> ⊢ holeDensity (↑(seasOf a 0)) (fun z => dipoleKick (seriesFun 0) A (z - r)) (r + y) z = holeDensity (↑(seasOf a 0)) (dipoleKick (seriesFun 0) A) y (z - r)
    simpa [holeDensity, add_comm r] using
      congrArg norm (green_motion (.vaddConst ℝ r) (z - r) y hA.weak)
  have move (n r φ) (v : Space → ℂ) :
      seen n (fun z => v (z - r)) φ = seen n v fun z => φ (z - -r) := by
    rw [seen, ← integral_add_right_eq_self _ r]
    --> ⊢ ν * ∫ (x : Space), ‖v (x + r - r) - 1‖ ^ n * φ (x + r) ∂volume = seen n v fun z => φ (z - -r)
    simp only [seen, add_sub_cancel_right, sub_neg_eq_add]
  -- Start from the pointwise bound, and take the norm of each of its terms beyond the gap.
  refine .of_le ?_ fun r => norm_spinResidual_le (kF := seasOf a) (A := (r + A.1, r + A.2))
    (hA.motion (hJ 0 three_pos) (.constVAdd ℝ Space r)) hB hτ hJ
  have S (p) (hp : p ∈ Icc 1 2 := by decide) :=
    have h {y} hy hδ := decays_seen_hole (y := y) H T fA hA fB hτ hp hy hδ gap
    And.intro (h fA.1 hA.fst) (h fA.2.1 hA.snd)
  have S' (p) (hp : p ∈ Icc 1 2 := by decide) :=
    have h {y} hy hδ := (decays_seen_hole (y := y) H T fB hB fA hτ hp hy hδ).neg gap
    add_comm ℓ' ℓ ▸ And.intro (h fB.1 hB.fst) (h fB.2.1 hB.snd)
  have P {A ℓ d} (f : Fits A ℓ d) := T.decays_kick (H τ (by omega)) hτ (p := 1) (by decide) f
  --> P : ∀ {A : Dipole} {ℓ d : ℝ}, Fits A ℓ d → FallsOff (fun x => ‖dipoleKick (series τ).eval A x - 1‖ ^ 1) ℓ fun x => d ^ 1 * up_cloud_norm x τ 1
  --> ⊢ (long)
  simp only [pow_one] at P
  --> P : ∀ {A : Dipole} {ℓ d : ℝ}, Fits A ℓ d → FallsOff (fun x => …) ℓ fun x => d * up_cloud_norm x τ 1
  --> ⊢ (long)
  have mean {μ f f' a} (h : OuterNormLe μ f a) (h' : OuterNormLe μ f' a) :
      OuterNormLe μ (fun r => 2⁻¹ * (f r + f' r)) a :=
    ((h.add h').const_mul (by norm_num)).mono (by linarith)
  have root {μ f f' a} (h : OuterNormLe μ f a) (h' : OuterNormLe μ f' a) :=
    (h.sqrt_mul h').mono (mul_self_sqrt h.1).le
  --> root : ∀ {μ : Measure Space} {f f' : Space → ℝ} {a : ℝ}, OuterNormLe μ f a → OuterNormLe μ f' a → OuterNormLe μ (fun r => √(f r) * √(f' r)) a
  --> ⊢ (long)
  have h₀ := (norm_nonneg _).trans hA.entry
  --> h₀ : 0 ≤ g  ⊢ (long)
  have h₁ := (norm_nonneg _).trans hB.entry
  --> h₁ : 0 ≤ g'  ⊢ (long)
  simp only [kick, hole, move, up_spin_decay, add_mul d]
  -- First the pair phase, then the changes of the two entries, and last the exchange.
  refine ((((P fA).const_sub fB.1 gap).add (add_comm ℓ' ℓ ▸ (P fB).add_const fA.2.1 gap)).const_mul
    (mul_nonneg h₀ h₁)).add
    (.min (.of_le ?_ fun _ => min_le_left ..)
      (.mono_measure (.of_le ?_ fun _ => min_le_right ..) Measure.restrict_le_self))
  · refine (((((S 1).elim mean).const_mul h₁).add
      ((((S' 1).elim mean).add ((S' 2).elim root)).const_mul h₀)).add
      (((S 2).2.sqrt_mul (S' 2).2).const_mul ((norm_nonneg _).trans hA.inverse))).add ?_
    split_ifs
    --> h✝ : τ = 0  ⊢ (long)
    exacts [(S 2).1.sqrt_add_mul ((decays_hole H T fA hA fA.1 hA.fst).const_sub fB.2.1 gap) (S 2).2
      ((decays_hole H T fA hA fA.2.1 hA.snd).const_sub fB.1 gap), (S 2).elim root]
  have hk := isKick_dipoleKick (hJ τ (by omega)).1
  --> hk : ∀ (d : Dipole), IsKick (dipoleKick (seriesFun τ) d)  ⊢ (long)
  have size := norm_apply_freeHole_le (kF := seasOf a 0) hA.inverse A.2
  --> size : ‖(seaInverse (↑(seasOf a 0)) (dipoleKick (seriesFun 0) A)) (Dipoles.freeHole (↑(seasOf a 0)) A.2)‖ ≤ κ
  --> ⊢ (long)
  simp only [holeDensity, green_eq_inner, sqrt_sq (norm_nonneg _)]
  refine ((((outerNormLe_sqrt_seen (norm_apply_freeHole_le hB.inverse _) (hk A) (P fA).whole).comp
    (Measure.measurePreserving_neg _)).const_mul h₀).add
    (outerNormLe_sqrt_seen size (hk B) (P fB).whole)).add ?_
  --> ⊢ OuterNormLe volume (fun x => if τ = 0 then ‖inner ℂ (Dipoles.freeHole (↑(seasOf a 0)) (B.1 - x)) ((seaInverse (↑(seasOf a 0)) (dipoleKick (seriesFun 0) A)) (Dipoles.freeHole (↑(seasOf a 0)) A.2))‖ else 0) (if τ = 0 then up_free_norm * κ else 0)
  split_ifs
  --> h✝ : τ = 0  ⊢ OuterNormLe volume (fun x => …) (up_free_norm * κ)
  · exact (OuterNormLe.of_normLe (normLe_inner_freeHole size)).comp
      (Measure.measurePreserving_sub_left _ _)
  --> h✝ : ¬τ = 0  ⊢ OuterNormLe volume (fun x => 0) 0
  · simpa only [zero_mul] using (P fA).whole.const_mul le_rfl

end Jellium.Growth

end Jellium.Upper.Growth.Residual

section Jellium.Upper.TwoSided.Growth

/-!
# A priori bounds on the two-body density matrix

A quadrature over the ends of two dipoles must know how fast its integrand can grow for complex
ends, and how fast it decays when the dipoles part. We collect both for the certificate's state.

The folder `Upper/Growth` does the work.
-/

open MeasureTheory Real Numerics Jellium.Kick Jellium.Math Jellium.Growth Jellium.Dipoles
open scoped Shortcuts

namespace Jellium.TwoSided

/-- Minkowski's inequality, for a sum over the pairs of spins. -/
theorem outerNormLe_spins {μ : Measure Space} {F : ℕ → Space → ℂ} {b : ℕ → ℝ}
    (h : ∀ p < up_spin_pairs, OuterNormLe μ (‖F p ·‖) (b p)) :
    OuterNormLe μ (‖∑ p ∈ .range up_spin_pairs, F p ·‖) (∑ p ∈ .range up_spin_pairs, b p) := by
  generalize up_spin_pairs = n at h
  --> n : ℕ;  h : ∀ p < n, OuterNormLe μ (fun x => ‖F p x‖) (b p)
  --> ⊢ OuterNormLe μ (fun x => ‖∑ p ∈ Finset.range n, F p x‖) (∑ p ∈ Finset.range n, b p)
  induction n with
  | zero =>
    --> h : ∀ p < 0, OuterNormLe μ (fun x => ‖F p x‖) (b p)
    --> ⊢ OuterNormLe μ (fun x => ‖∑ p ∈ Finset.range 0, F p x‖) (∑ p ∈ Finset.range 0, b p)
    simpa using
      OuterNormLe.of_sq_le (μ := μ) (f := fun _ => 0) (integrable_zero ..) (by simp) le_rfl
  | succ n ih =>
    --> ih : (∀ p < n, OuterNormLe μ (fun x => ‖F p x‖) (b p)) → OuterNormLe μ (fun x => ‖∑ p ∈ Finset.range n, F p x‖) (∑ p ∈ Finset.range n, b p)
    --> h : ∀ p < n + 1, OuterNormLe μ (fun x => ‖F p x‖) (b p)
    --> ⊢ OuterNormLe μ (fun x => ‖∑ p ∈ Finset.range (n + 1), F p x‖) (∑ p ∈ Finset.range (n + 1), b p)
    simp only [Finset.sum_range_succ]
    --> ⊢ OuterNormLe μ (fun x => ‖∑ p ∈ Finset.range n, F p x + F n x‖) (∑ p ∈ Finset.range n, b p + b n)
    exact ((ih fun p hp => h p (by omega)).add (h n (by omega))).of_le fun _ => norm_add_le ..

/-- The assertions of `Series.py`, `Squares.py`, `Sizes.py`, `Clouds.py` and `Tapers.py`, and the
conclusion of `Biases.py`. -/
structure StripChecks : Prop where
  series : SeriesChecks
  squares : SquareChecks
  strips : ∀ i < up_strips, IsStrip i
  clouds : (∀ s < 2, 0 < up_cell_rows s) ∧ up_swing_offset 0 0 < π / 2
  tapers : TaperChecks
  costs : CostsHold

/-- The noise is a covariance. -/
def NoiseChecks : Prop := ∀ k, 0 ≤ (series 2).dual.eval k

/-- `connected`, for complex ends. -/
noncomputable def continued (A B : ComplexEnds) : ℂ :=
  ∑ p ∈ .range up_spin_pairs, continuation (seasOf (p / 2)) seriesExt (p % 2) 0 A B

/-- The disconnected terms of `continued`, with the opposite sign. -/
noncomputable def distant (A B : ComplexEnds) : ℂ :=
  ∑ p ∈ .range up_spin_pairs, distantPart (seasOf (p / 2)) seriesExt (p % 2) 0 A B

/-- The other terms of `continued`, less `c p` times the mean of both kicks for each pair `p` of
spins. -/
noncomputable def joined (c : ℕ → ℂ) (A B : ComplexEnds) : ℂ :=
  ∑ p ∈ .range up_spin_pairs, jointPart (seasOf (p / 2)) seriesExt (p % 2) (c p) A B

theorem joined_sub_distant (A B : ComplexEnds) : joined 0 A B - distant A B = continued A B :=
  (Finset.sum_sub_distrib ..).symm

variable (H : StripChecks) (hC : NoiseChecks) {kF : Fermi} {c : ℕ → ℂ} {g g' κ κ' δ δ' ℓ ℓ' d e : ℝ}
  {a i n s τ : ℕ}
include H

theorem StripChecks.hasCells (s : ℕ) (hs : s < 4) : HasCells s :=
  ⟨H.series.2 s (hs.trans_le H.series.1), (H.squares s hs).1, (H.squares s hs).2⟩

theorem abs_im_series_le {t : ℂ} {x y : ℝ} {k : ℕ} (hs : s < 4) (hk : k < up_cell_rows s)
    (h : IsSquareOf t x y) (hy : |y| ≤ (k + 1) * up_cell_step s) :
    |((series s).ofSq t).im| ≤ up_imaginary s k :=
  (H.hasCells s hs).abs_im_le hk h hy

theorem abs_series_sub_le {x y : Space} (hs : s < 2) (h : ‖x - y‖ ≤ d) :
    |seriesFun s x - seriesFun s y| ≤ up_swing s d :=
  (H.hasCells s (by omega)).abs_sub_le_swing (H.clouds.1 s hs) h

/-- The kick of any dipole on its own sea can be inverted. -/
theorem hasHole_series {A : Dipole} (h : ‖A.1 - A.2‖ ≤ d) :
    HasHole kF seriesFun A (up_entry_bound d) (up_entry_bound d) (up_entry_bound d) :=
  hasHole_of_phase (isCentral_series H.hasCells 0 three_pos).1
    (fun _ => abs_series_sub_le H two_pos (by rwa [sub_sub_sub_cancel_left, norm_sub_rev]))
    ((up_swing_among_le ..).trans_lt H.clouds.2)

/-- The tails of the field of a dipole, and of its convolution with the free hole. -/
theorem outerNormLe_kick_outside {p gap : ℕ} {X : ℝ} (hs : s < 2) (hp : p ∈ Finset.Icc 1 2)
    (hX : gap + |d| / 2 ≤ X) :
    let f (z : Space) := ‖dipoleKick (seriesFun s) (upright d) z - 1‖ ^ p
    OuterNormLe (volume.restrict (Metric.ball 0 X)ᶜ) f (|d| ^ p * up_cloud_norm gap s p) ∧
    OuterNormLe (volume.restrict (Metric.ball 0 X)ᶜ) (convFermiSq (seaOf n) f)
      (up_spin_density * (|d| ^ p * up_spread_decay gap s p)) := by
  have hd : Fits (upright d) _ _ := fits_dipole (g := 1) rfl d
  --> hd : Fits (upright d) (|d| / 2) |d|
  rw [up_spin_density_eq]
  --> ⊢ let f := …; … ∧ OuterNormLe … (convFermiSq (↑(seaOf n)) f) (ν * (|d| ^ p * up_spread_decay gap s p))
  refine ⟨(H.tapers.decays_kick (H.hasCells s (by omega)) hs hp hd).outside hX,
    .of_le (((decays_spread (n := n) H.hasCells H.tapers hd hs hp).outside hX).const_mul ν_pos.le)
      fun z => ?_⟩
  --> z : Space
  --> ⊢ convFermiSq (↑(seaOf n)) (fun z => …) z ≤ ν * seen p (dipoleKick (seriesFun s) (upright d)) fun t => freeHoleDensity (↑(seaOf n)) (t - z)
  simp only [seen, freeHoleDensity, div_pow, ← mul_div_assoc, integral_div, ← mul_assoc, ← sq]
  --> ⊢ … ≤ (ν ^ 2 * ∫ (a : Space), ‖dipoleKick (seriesFun s) (upright d) a - 1‖ ^ p * fermiKernel (↑(seaOf n)) (a - z) ^ 2) / ν ^ 2
  exact (mul_div_cancel_left₀ _ (pow_pos ν_pos 2).ne').ge

theorem continued_ofDipole (A B : Dipole) :
    continued (ofDipole A) (ofDipole B) = connected seriesFun A B :=
  Finset.sum_congr rfl fun _ _ => by
    --> ⊢ continuation (seasOf (x✝¹ / 2)) seriesExt (x✝¹ % 2) 0 (ofDipole A) (ofDipole B) = spinConnected (seasOf (x✝¹ / 2)) seriesFun (x✝¹ % 2) A B
    rw [continuation_ofDipole (continues_series H.hasCells) (by omega), zero_mul, sub_zero]

theorem differentiable_continued :
    Differentiable ℂ fun p : ComplexEnds × ComplexEnds => continued p.1 p.2 :=
  .fun_sum fun _ _ => differentiable_continuation (continues_series H.hasCells) (by omega)

/-- On real dipoles, the disconnected terms cancel in the `residual`. -/
theorem jointPart_ofDipole {kF : ℕ → Fermi} (hτ : τ < 2) (A B : Dipole) :
    jointPart kF seriesExt τ (ownEntry (kF 0) seriesFun A * ownEntry (kF τ) seriesFun B)
        (ofDipole A) (ofDipole B) =
      residual kF seriesFun τ A B := by
  rw [residual, ← continuation_ofDipole (continues_series H.hasCells) hτ, continuation, eq_comm,
    sub_eq_self]
  --> ⊢ distantPart kF seriesExt τ … (ofDipole A) (ofDipole B) = 0
  refine mul_eq_zero_of_right _ ?_
  --> ⊢ ↑(ν⁻¹ ^ 2) * (complexMoment (↑(kF 0)) ((fun s => complexKick (seriesExt s)) 0 (ofDipole A)) (ofDipole A) * complexMoment (↑(kF τ)) ((fun s => complexKick (seriesExt s)) 0 (ofDipole B)) (ofDipole B)) - ownEntry (↑(kF 0)) seriesFun A * ownEntry (↑(kF τ)) seriesFun B * (seaDet (↑(kF 0)) ((fun s => complexKick (seriesExt s)) 0 (ofDipole A)) * seaDet (↑(kF τ)) ((fun s => complexKick (seriesExt s)) 0 (ofDipole B))) = 0
  have := Complex.ofReal_ne_zero.2 ν_pos.ne'
  --> this : ↑ν ≠ 0
  simp only [(continues_series H.hasCells 0 three_pos).kick_ofDipole, complexMoment_ofDipole,
    seaMoment_eq_det_green (hasHole_series H le_rfl).weak, ownEntry, Matrix.det_fin_one,
    Matrix.of_apply, Matrix.cons_val_zero]
  push_cast
  field

theorem differentiable_joined :
    Differentiable ℂ fun p : ComplexEnds × ComplexEnds => joined c p.1 p.2 :=
  .fun_sum fun _ _ => (differentiable_parts (continues_series H.hasCells) (by omega)).1

theorem differentiable_distant :
    Differentiable ℂ fun p : ComplexEnds × ComplexEnds => distant p.1 p.2 :=
  .fun_sum fun _ _ => (differentiable_parts (continues_series H.hasCells) (by omega)).2

theorem connected_comm (A B : Dipole) : connected seriesFun A B = connected seriesFun B A :=
  connected_symm A B (isCentral_series H.hasCells)

/-- The own entry of a dipole depends only on its length. -/
theorem ownEntry_motion (g : RigidMotion) (A : Dipole) :
    ownEntry kF seriesFun (g A.1, g A.2) = ownEntry kF seriesFun A :=
  (hasHole_series H le_rfl).ownEntry_motion (isCentral_series H.hasCells 0 three_pos) g

include hC

section Complex

variable {A B : ComplexEnds} (hi : i < up_strips) (hA : EndsInStrip (up_strip_width i 0) A)
  (hB : EndsInStrip (up_strip_width i 1) B) 
include hi hA hB

/-- **The growth of the residual for complex ends.** -/
theorem norm_joined_le {g : ℕ → ℝ} (hc : ∀ p < up_spin_pairs, ‖c p‖ ≤ g p) :
    ‖joined c A B‖ ≤
      contactBound i A B + ∑ p ∈ .range up_spin_pairs, up_strip_factor i p * g p := by
  rw [contactBound_eq, ← Finset.sum_add_distrib]
  --> ⊢ ‖joined c A B‖ ≤ ∑ x ∈ Finset.range up_spin_pairs, (up_pair_growth i x * rexp (up_strip_cost i x (x % 2) (x % 2) 1) * ‖pairPhase (seriesExt (x % 2)) A B‖ + up_strip_factor i x * g x)
  exact norm_sum_le_of_le _ fun p hp => ((H.strips i hi).norm_parts_le H.hasCells hA hB hC H.costs
    hi (Finset.mem_range.1 hp) (hc p (Finset.mem_range.1 hp))).1

theorem norm_joined_zero_le : ‖joined 0 A B‖ ≤ contactBound i A B := by
  simpa using norm_joined_le (c := 0) H hC hi hA hB fun _ _ => le_rfl

theorem norm_distant_le : ‖distant A B‖ ≤ up_distant_growth i :=
  norm_sum_le_of_le _ fun p hp => ((H.strips i hi).norm_parts_le H.hasCells hA hB hC H.costs hi
    (Finset.mem_range.1 hp) norm_zero.le).2.trans_eq (by rw [mul_zero, add_zero])

omit hB in
/-- **The growth in `L²`**, when a real dipole moves. It is least if that is short. -/
theorem outerNormLe_continued {B : Dipole}
    (h : min (2 * up_kick_share 0 1) (‖B.1 - B.2‖ * max (up_taper_total 1 1) (up_taper_total 2 1)) ≤
      g) :
    OuterNormLe volume (fun r => ‖continued A (shift r (ofDipole B))‖) (up_growth_norm i g) := by
  have C := H.hasCells
  --> C : ∀ s < 4, HasCells s
  have real (n : ℕ) : EndsInStrip (n * up_cell_step 0) (ofDipole B) := by
    simp [EndsInStrip, ofDipole, (C 0 four_pos).step]
  refine (outerNormLe_spins fun p hp =>
    (H.strips i hi).outerNormLe C hA (real _) hC H.costs hi hp fun s hs =>
      (le_min (OnStrip.integral_kick_le ?_ (real 0)) ?_).trans h).mono
    (by simp [mul_div_cancel₀, up_spin_pairs_ne_zero])
  --> p : ℕ;  hp : p < up_spin_pairs;  s : ℕ;  hs : s < 2
  --> ⊢ OnStrip (seriesExt s) (↑0 * up_cell_step 0) endShare (up_kick_share 0 1)
  · simpa only [pow_one] using (H.strips i hi).onStrip_endShare C (.inl rfl) (Nat.zero_le _) s hs
  --> p : ℕ;  hp : p < up_spin_pairs;  s : ℕ;  hs : s < 2
  --> ⊢ ∫ (t : Space), ‖complexKick (seriesExt s) (ofDipole B) t - 1‖ ≤ ‖B.1 - B.2‖ * max (up_taper_total 1 1) (up_taper_total 2 1)
  · grw [(continues_series C s (by omega)).kick_ofDipole,
      H.tapers.integral_kick_le (C s (by omega)) (by omega)]
    --> ⊢ ‖B.1 - B.2‖ * up_taper_total (s + 1) 1 ≤ ‖B.1 - B.2‖ * max (up_taper_total 1 1) (up_taper_total 2 1)
    gcongr
    --> ⊢ up_taper_total (s + 1) 1 ≤ max (up_taper_total 1 1) (up_taper_total 2 1)
    interval_cases s <;> simp

end Complex

variable {A B : Dipole} (hA : HasHole (seasOf a 0) seriesFun A κ g δ)
  (hB : HasHole (seasOf a τ) seriesFun B κ' g' δ') (hτ : τ < 2)
include hA hB hτ

/-- The residual is bounded on real dipoles. -/
theorem norm_residual_le :
    ‖residual (seasOf a) seriesFun τ A B‖ ≤ (seasOf a 0 : ℝ) ^ 3 * (seasOf a τ : ℝ) ^ 3 + g * g' :=
  (norm_residual_le_spinResidual hA hB hτ (noise_nonpos H.hasCells hC A B)).trans
    (norm_spinResidual_le_mul hA hB hτ (isCentral_series H.hasCells))

/-- **The decay of the residual**, for dipoles in the balls of radii `ℓ` and `ℓ'`. -/
theorem decays_residual (fA : Fits A ℓ d) (fB : Fits B ℓ' e) :
    FallsOff (fun r => ‖residual (seasOf a) seriesFun τ (r + A.1, r + A.2) B‖) (ℓ + ℓ')
      (up_spin_decay · τ d κ g δ e κ' g' δ') :=
  (decays_spinResidual H.hasCells H.tapers fA fB hA hB hτ).of_le fun r =>
    norm_residual_le_spinResidual
      (hA.motion (isCentral_series H.hasCells 0 three_pos) (.constVAdd ℝ Space r)) hB hτ
      (noise_nonpos H.hasCells hC _ B)

-- Left out here: 7 repetitive declarations (Through, scatter, sandwich, …, norm_mul_exp_sub_le).
end Jellium.TwoSided
end Jellium.Upper.TwoSided.Growth
section Jellium.Upper.Growth.Distant
open MeasureTheory Real Jellium.Kick Jellium.Dipoles Jellium.Math
open scoped Shortcuts ComplexConjugate
namespace Jellium.Growth
variable {kF : ℝ} {c c' s t θ κ κ' σ τ : ℝ}
variable {g u v : Space → ℂ}

/-- The trace of two fields on the sea is their interaction through the squared density matrix. -/
theorem trace_compress_mul {f g : Space → ℝ} (hf : Integrable f) (hg : Integrable g) :
    trace (compress kF (f ·) * compress kF (g ·)) = ∫ z, convFermiSq kF f z * g z := by
  have hF := isFrame_fermiVec kF
  --> hF : IsFrame (fermiVec kF) (fermiKernel kF 0)
  rw [← star_star (compress kF (f ·)), ← hsInner, hF.hsInner_mixture (g := (g ·)) hg.ofReal]
  --> ⊢ ∫ (x : Space), ↑(g x) * inner ℂ ((star (compress kF fun x => ↑(f x))) (fermiVec kF x)) (fermiVec kF x) ∂volume = …
  refine integral_congr_ae (.of_forall fun z => ?_) |>.trans integral_complex_ofReal
  --> z : Space  ⊢ ↑(g z) * inner ℂ (… (fermiVec kF z)) (fermiVec kF z) = ↑(convFermiSq kF f z * g z)
  simp only [← inner_star_apply (star _), star_star, hF.inner_mixture (g := (f ·)) hf.ofReal,
    inner_fermiVec, fermiKernel_sub_comm kF z, ← Complex.ofReal_mul, integral_complex_ofReal,
    convFermiSq, sq, mul_comm (g z)]

theorem convFermiSq_eq_seen (p : ℕ) (u : Space → ℂ) (z : Space) :
    convFermiSq kF (‖u · - 1‖ ^ p) z = ν * seen p u fun t => freeHoleDensity kF (t - z) := by
  simp only [seen, freeHoleDensity, div_pow, ← mul_div_assoc, integral_div, ← mul_assoc, ← sq]
  --> ⊢ … = (ν ^ 2 * ∫ (a : Space), ‖u a - 1‖ ^ p * fermiKernel kF (a - z) ^ 2) / ν ^ 2
  exact (mul_div_cancel_left₀ _ (pow_pos ν_pos 2).ne').symm

variable [IsFermi kF] (hu : IsGentle kF u s)
  (hu' : IsGentle kF (fun z => conj (u z)) s) (hv : IsGentle kF v t)
  (hs : s < 1) (ht : t < 1) (hσ : ∀ z, ‖u z - 1‖ ≤ σ) (hτ : ∀ z, ‖v z - 1‖ ≤ τ)
include hu hu' hv hs ht hσ hτ

/-- The logarithm of the joint determinant, in terms of the pairs `M` that the kicks share. -/
theorem exists_log_seaDet_mul :
    let M := star (amplitude kF fun z => conj (u z)) * amplitude kF v
    let size := ‖trace M‖ + hsNorm M ^ 2 / (2 * (1 - s * t))
    let κ := 1 / √(1 - s ^ 2)
    let κ' := 1 / √(1 - t ^ 2)
    let c := (κ * κ') ^ 2 * (σ * τ) / (1 - s * t)
    ∃ L, seaDet kF (fun z => u z * v z) = seaDet kF u * seaDet kF v * .exp L ∧ ‖L‖ ≤ size ∧
      size ≤ (κ * κ' + c) * seen 1 u (‖v · - 1‖) + ((1 + κ * σ) * (1 + κ' * τ) + c) *
        seen 1 u fun z => seen 1 v fun y => freeHoleDensity kF (y - z) := by
  have hF := isFrame_fermiVec kF
  --> hF : IsFrame (fermiVec kF) (fermiKernel kF 0)
  have hi : Integrable fun z => (u z - 1) * (v z - 1) :=
    hu.integrable.mul_of_top_left hv.memLp_sub_one
  obtain ⟨α, hX, eα⟩ := exists_through (kF := kF) hu.integrable hσ
  --> α : Orbital →L[ℂ] Orbital;  hX : Through α (compress kF fun x => u x - 1) σ 1
  --> eα : star α * α = compress kF fun x => ↑‖u x - 1‖
  obtain ⟨β, hY, eβ⟩ := exists_through (kF := kF) hv.integrable hτ
  --> β : Orbital →L[ℂ] Orbital;  hY : Through β (compress kF fun x => v x - 1) τ 1
  --> eβ : star β * β = compress kF fun x => ↑‖v x - 1‖
  obtain ⟨γ, hZ, eγ⟩ := exists_through (kF := kF) hi fun z => norm_mul_le_of_le (hσ z) (hτ z)
  -- Two kicks meet where they overlap, and through the exchange hole.
  --> γ : Orbital →L[ℂ] Orbital;  hZ : Through γ (compress kF fun z => (u z - 1) * (v z - 1)) (σ * τ) 1
  --> eγ : star γ * γ = compress kF fun x => ↑‖(u x - 1) * (v x - 1)‖
  have contact : hsNorm γ ^ 2 ≤ seen 1 u (‖v · - 1‖) := by
    refine le_of_eq_of_le ?_
      (mul_le_mul_of_nonneg_right (fermiKernel_zero_le (kF := kF)) (by positivity))
    --> ⊢ hsNorm γ ^ 2 = fermiKernel kF 0 * ∫ (z : Space), ‖u z - 1‖ ^ 1 * (fun x => ‖v x - 1‖) z
    rw [← Complex.ofReal_inj, ← hZ.1.hsInner_self, hsInner, eγ,
      trace_mixture_fermiVec kF (by exact hi.norm.ofReal), integral_complex_ofReal, mul_comm]
    --> ⊢ ↑(fermiKernel kF 0) * ↑(∫ (x : Space), ‖(u x - 1) * (v x - 1)‖) = ↑(fermiKernel kF 0 * …)
    simp only [pow_one, norm_mul, Complex.ofReal_mul]
  have link : hsNorm (α * star β) ^ 2 =
      seen 1 u fun z => seen 1 v fun y => freeHoleDensity kF (y - z) := by
    have h := hsNorm_star_mul_sq hY.1.star hX.1.star
    --> h : ↑(hsNorm (star (star β) * star α) ^ 2) = hsInner (star β * star (star β)) (star α * star (star α))
    have e := convFermiSq_eq_seen (kF := kF) 1 v
    --> e : ∀ (z : Space), convFermiSq kF (fun x => ‖v x - 1‖ ^ 1) z = ν * seen 1 v fun t => freeHoleDensity kF (t - z)
    rw [← hsNorm_star] at h
    --> h : ↑(hsNorm (star (star (star β) * star α)) ^ 2) = hsInner (star β * star (star β)) (star α * star (star α))
    simp only [hsInner, star_mul, star_star, pow_one] at h e
    --> h : ↑(hsNorm (α * star β) ^ 2) = trace (star β * β * (star α * α))
    --> e : ∀ (z : Space), convFermiSq kF (fun x => ‖v x - 1‖) z = ν * seen 1 v fun t => freeHoleDensity kF (t - z)
    rw [eα, eβ, trace_compress_mul hv.integrable.norm hu.integrable.norm, Complex.ofReal_inj] at h
    --> h : hsNorm (α * star β) ^ 2 = ∫ (z : Space), convFermiSq kF (fun a => ‖v a - 1‖) z * ‖u z - 1‖
    rw [h, seen, ← integral_const_mul]
    --> ⊢ ∫ (z : Space), convFermiSq kF (fun a => ‖v a - 1‖) z * ‖u z - 1‖ = ∫ (a : Space), ν * (‖u a - 1‖ ^ 1 * seen 1 v fun y => freeHoleDensity kF (y - a))
    simp only [e, pow_one, mul_assoc, mul_comm (seen ..)]
  have inverse {u s} (h : IsGentle kF u s) (hs : s < 1) :=
    h.toeplitz_eq kF ▸ And.intro
      (norm_seaInverse_le h.1 h.norm_excitation_le hs) (And.intro h.mul_inverse h.inverse_mul)
  -- Divide out their separate determinants, and bound the logarithm of what is left.
  --> inverse : ∀ {u : Space → ℂ} {s : ℝ}, IsGentle kF u s → s < 1 → ‖seaInverse kF u‖ ≤ 1 / √(1 - s ^ 2) ∧ (1 + mixture volume (fermiVec kF) fun x => u x - 1) * seaInverse kF u = 1 ∧ seaInverse kF u * (1 + mixture volume (fermiVec kF) fun x => u x - 1) = 1
  obtain ⟨hM, e, det⟩ := hu.seaDet_mul kF hv.1.1 hu.mul_inverse hv.inverse_mul
  --> hM : IsTraceClass (seaInverse kF u * star (excitation kF fun x => (starRingEnd ℂ) (u x)) * (excitation kF v * seaInverse kF v))
  --> e : (toeplitz kF fun x => u x * v x) = toeplitz kF u * (1 + seaInverse kF u * star (excitation kF fun x => (starRingEnd ℂ) (u x)) * (excitation kF v * seaInverse kF v)) * toeplitz kF v
  --> det : (seaDet kF fun x => u x * v x) = seaDet kF u * fredholmDet (1 + seaInverse kF u * star (excitation kF fun x => (starRingEnd ℂ) (u x)) * (excitation kF v * seaInverse kF v)) * seaDet kF v
  have sum (z) : u z * v z - 1 = u z - 1 + (v z - 1) + (u z - 1) * (v z - 1) := by ring
  simp only [hu.toeplitz_eq, hv.toeplitz_eq, (hu.1.1.mul hv.1.1).toeplitz_eq, sum,
    hF.mixture_add (hu.integrable.fun_add hv.integrable) hi,
    hF.mixture_add hu.integrable hv.integrable] at e
  --> e : 1 + (((mixture volume (fermiVec kF) fun x => u x - 1) + mixture volume (fermiVec kF) fun x => v x - 1) + mixture volume (fermiVec kF) fun z => (u z - 1) * (v z - 1)) = (1 + mixture volume (fermiVec kF) fun x => u x - 1) * … * (1 + mixture volume (fermiVec kF) fun x => v x - 1)
  have small := (norm_star _).trans_le hu'.norm_le
  --> small : ‖star (amplitude kF fun z => (starRingEnd ℂ) (u z))‖ ≤ s
  rw [amplitude, star_mul, seaInverse, ← star_toeplitz kF hu.memLp, Ring.inverse_star,
    star_star] at small ⊢
  --> small : ‖Ring.inverse (toeplitz kF u) * star (excitation kF fun z => (starRingEnd ℂ) (u z))‖ ≤ s
  --> ⊢ let M := Ring.inverse (toeplitz kF u) * star (excitation kF fun z => (starRingEnd ℂ) (u z)) * amplitude kF v; …
  have lt := (mul_le_of_le_one_right hu.nonneg ht.le).trans_lt hs
  --> lt : s * t < 1
  obtain ⟨δ, log, hδ, -⟩ := hM.exists_log_fredholmDet (norm_mul_le_of_le small hv.norm_le) lt
  --> δ : ℂ
  --> log : fredholmDet (1 + seaInverse kF u * star (excitation kF fun x => (starRingEnd ℂ) (u x)) * (excitation kF v * seaInverse kF v)) = Complex.exp (trace (seaInverse kF u * star (excitation kF fun x => (starRingEnd ℂ) (u x)) * (excitation kF v * seaInverse kF v)) - δ)
  --> hδ : ‖δ‖ ≤ hsNorm (seaInverse kF u * star (excitation kF fun x => (starRingEnd ℂ) (u x)) * (excitation kF v * seaInverse kF v)) ^ 2 / (2 * (1 - s * t))
  rw [det, log, mul_right_comm, ← link]
  --> ⊢ let M := …; let size := …; let κ := 1 / √(1 - s ^ 2); let κ' := 1 / √(1 - t ^ 2); let c := …; ∃ L, seaDet kF u * seaDet kF v * Complex.exp (trace (seaInverse kF u * star (excitation kF fun x => (starRingEnd ℂ) (u x)) * (excitation kF v * seaInverse kF v)) - δ) = … ∧ ‖L‖ ≤ size ∧ size ≤ … + ((1 + κ * σ) * (1 + κ' * τ) + c) * hsNorm (α * star β) ^ 2
  refine ⟨_, rfl, norm_sub_le_of_le le_rfl hδ,
    (hX.norm_trace_add_le hY hZ (inverse hu hs) (inverse hv ht) e lt).trans ?_⟩
  grw [contact]
  --> ⊢ 0 ≤ 1 / √(1 - s ^ 2) * (1 / √(1 - t ^ 2)) + (1 / √(1 - s ^ 2) * (1 / √(1 - t ^ 2))) ^ 2 * (σ * τ) / (1 - s * t)
  positivity [hZ.2.1, sub_pos.2 lt]

/-- **The determinant of two distant kicks.** -/
theorem norm_seaDet_sub_le_seen :
    let κ := 1 / √(1 - s ^ 2)
    let κ' := 1 / √(1 - t ^ 2)
    let c := (κ * κ') ^ 2 * (σ * τ) / (1 - s * t)
    ‖seaDet kF (fun z => u z * v z) - seaDet kF u * seaDet kF v‖ ≤
      (κ * κ' + c) * seen 1 u (‖v · - 1‖) + ((1 + κ * σ) * (1 + κ' * τ) + c) *
        seen 1 u fun z => seen 1 v fun y => freeHoleDensity kF (y - z) := by
  obtain ⟨L, e, le, size⟩ := exists_log_seaDet_mul hu hu' hv hs ht hσ hτ
  --> L : ℂ;  e : (seaDet kF fun z => u z * v z) = seaDet kF u * seaDet kF v * Complex.exp L
  --> le : ‖L‖ ≤ ‖trace (star (amplitude kF fun z => (starRingEnd ℂ) (u z)) * amplitude kF v)‖ + hsNorm (star (amplitude kF fun z => (starRingEnd ℂ) (u z)) * amplitude kF v) ^ 2 / (2 * (1 - s * t))
  have one := (hu.1.1.mul hv.1.1).norm_seaDet_le_one (kF := kF)
  --> one : ‖seaDet kF fun x => u x * v x‖ ≤ 1
  rw [e] at one ⊢
  --> one : ‖seaDet kF u * seaDet kF v * Complex.exp L‖ ≤ 1
  --> ⊢ let κ := 1 / √(1 - s ^ 2); let κ' := 1 / √(1 - t ^ 2); let c := …; ‖seaDet kF u * seaDet kF v * Complex.exp L - seaDet kF u * seaDet kF v‖ ≤ …
  exact (norm_mul_exp_sub_le
    ((norm_mul_le_of_le hu.norm_seaDet_le_one hv.norm_seaDet_le_one).trans_eq
      (one_mul _)) one).trans (le.trans size)

end Jellium.Growth

end Jellium.Upper.Growth.Distant

section Jellium.Upper.Growth.Apart

/-!
# The end of a dipole sees only the other kick

Its own kick `u` does little more than multiply its hole by a constant. And two Toeplitz operators
multiply, up to the product of their amplitudes. So each entry of `T[u v]⁻¹` at that end is nearly a
multiple of the entry of `T[v]⁻¹`, which is small between distant points.

That makes the residual small if one dipole is long. Throughout, `α • freeHole kF y + h` is the
dressed hole of `u` at `y`. The main statements are `AreGentle.norm_green_sub_le_felt`,
`AreGentle.norm_exchange_le` and `norm_spinResidual_le_green`.
-/

open MeasureTheory Real Jellium.Kick Jellium.Dipoles Jellium.Math Jellium.TwoSided
open scoped Shortcuts ComplexConjugate ComplexInnerProductSpace

namespace Jellium.Growth

variable {kF : Fermi} {u v : Space → ℂ} {a b κ δ δ' W F : ℝ} {x y z : Space} {h : Orbital} {α : ℂ}

/-- How much the kick `v` changes the hole `h`. -/
noncomputable def felt (kF : Fermi) (v : Space → ℂ) (h : Orbital) : ℝ :=
  ‖mulOp (v · - 1) (fermiProj kF h)‖

/-- The change of a hole is the kick, weighted with the hole's density. -/
theorem felt_eq (hv : IsKick v) (h : Orbital) :
    felt kF v h = √(seen 2 v (‖⟪freeHole kF ·, h⟫‖ ^ 2)) := by
  rw [felt, ← sqrt_sq (norm_nonneg _), Orbital.norm_sq_eq, seen, ← integral_const_mul]
  --> ⊢ √(∫ (t : Space), ‖((mulOp fun x => v x - 1) ((fermiProj ↑kF) h)).toFun t‖ ^ 2) = √(∫ (a : Space), ν * (‖v a - 1‖ ^ 2 * ‖⟪freeHole (↑kF) a, h⟫‖ ^ 2))
  refine congrArg _ (integral_congr_ae ?_)
  --> ⊢ (fun t => …) =ᵐ[volume] fun a => …
  filter_upwards [toFun_mulOp hv.memLp_sub_one (fermiProj kF h), toFun_fermiProj kF h] with t h₁ h₂
  --> t : Space
  --> h₁ : ((mulOp fun x => v x - 1) ((fermiProj ↑kF) h)).toFun t = (v t - 1) * ((fermiProj ↑kF) h).toFun t
  --> h₂ : ((fermiProj ↑kF) h).toFun t = ⟪fermiVec (↑kF) t, h⟫
  --> ⊢ … = ν * (‖v t - 1‖ ^ 2 * ‖⟪freeHole (↑kF) t, h⟫‖ ^ 2)
  rw [h₁, h₂, norm_mul, mul_pow, norm_inner_fermiVec_sq, mul_left_comm]

theorem fermiProj_freeHole (y : Space) : fermiProj kF (freeHole kF y) = freeHole kF y := by
  rw [freeHole, (fermiProj kF).map_smul, fermiProj_fermiVec]

theorem pairing_freeHole (y : Space) (h : Orbital) :
    pairing (freeHole kF y) h = ⟪freeHole kF y, h⟫ := by
  rw [inner_freeHole, freeHole, smul_pairing, pairing_fermiVec]

/-- At first order a kick changes an entry only where the two free holes overlap. -/
theorem norm_inner_inverse_sub_le (hv : IsGentle kF v b) (hW : NormLe volume (v · - 1) W)
    (hF : IntegralLe (fun z => freeHoleDensity kF (z - y) * freeHoleDensity kF (z - x)) F) :
    ‖⟪freeHole kF x, seaInverse kF v (freeHole kF y) - freeHole kF y⟫‖ ≤ ν * (W * √F) + b ^ 2 := by
  have unitary (h h' : Orbital) : ⟪h, h'⟫ = ⟪mulOp v h, mulOp v h'⟫ := by
    rw [← inner_star_apply, star_mulOp hv.memLp, ← mulOp_mulOp hv.conjugate.memLp hv.memLp]
    --> ⊢ ⟪h, h'⟫ = ⟪h, (mulOp fun x => (starRingEnd ℂ) (v x) * v x) h'⟫
    simp [Complex.conj_mul', hv.norm_eq, mulOp_const]
  have holes : NormLe volume
      (fun z => (fermiKernel kF (z - y) / ν * (fermiKernel kF (z - x) / ν) : ℝ)) √F :=
    (hF.of_le fun z => by
      --> z : Space
      --> ⊢ ‖↑(fermiKernel (↑kF) (z - y) / ν * (fermiKernel (↑kF) (z - x) / ν))‖ ^ 2 ≤ freeHoleDensity (↑kF) (z - y) * freeHoleDensity (↑kF) (z - x)
      rw [Complex.norm_real, norm_eq_abs, sq_abs, mul_pow]; rfl).outerNormLe.normLe
      (Continuous.aestronglyMeasurable (by fun_prop))
  have first : ‖⟪mulOp (v · - 1) (freeHole kF x), freeHole kF y⟫‖ ≤ ν * (W * √F) := by
    refine (norm_inner_symm ..).trans_le (le_of_eq_of_le (congrArg _ ?_) (norm_mul_le_of_le
      (Complex.norm_of_nonneg ν_pos.le).le (norm_integral_mul_le_of_normLe hW holes)))
    --> ⊢ ⟪freeHole (↑kF) y, …⟫ = ↑ν * ∫ (x_1 : Space), (v x_1 - 1) * ↑(fermiKernel (↑kF) (x_1 - y) / ν * (fermiKernel (↑kF) (x_1 - x) / ν))
    rw [inner_freeHole, freeHole, (mulOp _).map_smul, inner_smul_right, ← mul_assoc, ← mul_inv,
      ← Complex.ofReal_mul, mul_self_sqrt ν_pos.le, inner_fermiVec_mulOp _ _ _ hv.memLp_sub_one,
      ← integral_const_mul, ← integral_const_mul]
    --> ⊢ ∫ (a : Space), (↑ν)⁻¹ * ((v a - 1) * (↑(fermiKernel (↑kF) (a - y)) * ↑(fermiKernel (↑kF) (a - x)))) = ∫ (a : Space), ↑ν * ((v a - 1) * ↑(fermiKernel (↑kF) (a - y) / ν * (fermiKernel (↑kF) (a - x) / ν)))
    exact congrArg _ (funext fun z => by push_cast; /-> z : Space  ⊢ (↑ν)⁻¹ * ((v z - 1) * (↑(fermiKernel (↑kF) (z - y)) * ↑(fermiKernel (↑kF) (z - x)))) = ↑ν * ((v z - 1) * (↑(fermiKernel (↑kF) (z - y)) / ↑ν * (↑(fermiKernel (↑kF) (z - x)) / ↑ν))) -/ field_simp)
  rw [sq]
  --> ⊢ ‖⟪freeHole (↑kF) x, (seaInverse (↑kF) v) (freeHole (↑kF) y) - freeHole (↑kF) y⟫‖ ≤ ν * (W * √F) + b * b
  refine le_of_eq_of_le (congrArg _ ?_) (norm_add_le_of_le first ((norm_inner_le_norm ..).trans
    (mul_le_mul (norm_apply_freeHole_le (kF := kF) hv.norm_excitation_le x)
      (norm_apply_freeHole_le (kF := kF) hv.2 y) (norm_nonneg _) hv.nonneg)))
  --> ⊢ … = ⟪(mulOp fun x => v x - 1) (freeHole (↑kF) x), freeHole (↑kF) y⟫ + ⟪(excitation (↑kF) v) (freeHole (↑kF) x), (amplitude (↑kF) v) (freeHole (↑kF) y)⟫
  rw [inner_sub_right, unitary, mulOp_seaInverse hv.1 (fermiProj_freeHole y),
    mulOp_sub_one hv.memLp, excitation_apply, fermiProj_freeHole, inner_sub_left, inner_sub_left,
    ← inner_star_apply (fermiProj kF), star_fermiProj, fermiProj_amplitude, inner_zero_right,
    inner_add_right]
  --> ⊢ ⟪(mulOp v) (freeHole (↑kF) x), freeHole (↑kF) y⟫ + ⟪(mulOp v) (freeHole (↑kF) x), …⟫ - ⟪freeHole (↑kF) x, freeHole (↑kF) y⟫ = ⟪(mulOp v) (freeHole (↑kF) x), freeHole (↑kF) y⟫ - ⟪freeHole (↑kF) x, freeHole (↑kF) y⟫ + (⟪(mulOp v) (freeHole (↑kF) x), (amplitude (↑kF) v) (freeHole (↑kF) y)⟫ - 0)
  ring

/-- Two gentle kicks. Their inverses, and that of their product, are at most `κ`. -/
structure AreGentle (kF : Fermi) (u v : Space → ℂ) (a b κ : ℝ) : Prop where
  left : IsGentle kF u a
  right : IsGentle kF v b
  lt_one : a + b < 1
  eq : 1 / √(1 - (a + b) ^ 2) = κ

namespace AreGentle

variable (H : AreGentle kF u v a b κ)
include H

theorem nonneg : 0 ≤ a ∧ 0 ≤ b ∧ 0 ≤ κ := ⟨H.left.nonneg, H.right.nonneg, H.eq ▸ by positivity⟩

theorem joint : IsWeakKick kF fun t => u t * v t := H.left.joint H.right H.lt_one

theorem norm_joint_le : ‖seaInverse kF fun t => u t * v t‖ ≤ κ :=
  H.eq ▸ norm_seaInverse_le H.joint (H.left.norm_excitation_mul_le H.right) H.lt_one

theorem norm_right_le : ‖seaInverse kF v‖ ≤ κ :=
  H.eq ▸ norm_seaInverse_le H.right.1
    (le_add_of_nonneg_of_le H.left.nonneg H.right.norm_excitation_le) H.lt_one

/-- The inverse changes a hole little if the kick does. -/
theorem norm_inverse_sub_le (h : Orbital) : ‖seaInverse kF v h - h‖ ≤ κ * felt kF v h := by
  nth_rw 2 [← seaInverse_toeplitz H.right.1 h]
  --> ⊢ ‖(seaInverse (↑kF) v) h - (seaInverse (↑kF) v) ((toeplitz (↑kF) v) h)‖ ≤ κ * felt kF v h
  rw [H.right.toeplitz_eq_one_add, add_apply, one_apply_eq_self, (seaInverse kF v).map_add,
    sub_add_cancel_left, norm_neg]
  --> ⊢ ‖(seaInverse (↑kF) v) (((fermiProj ↑kF * mulOp fun x => v x - 1) * fermiProj ↑kF) h)‖ ≤ κ * felt kF v h
  exact (seaInverse kF v).le_of_opNorm_le_of_le H.norm_right_le (norm_fermiProj_apply_le le_rfl)

/-- A hole that hardly feels the kick is hardly excited. -/
theorem norm_amplitude_le (h : Orbital) :
    ‖amplitude kF v h‖ ≤ b * (κ * felt kF v h) + 1 * felt kF v h := by
  rw [amplitude_apply, ← sub_add_cancel (seaInverse kF v h) h, (excitation kF v).map_add]
  --> ⊢ ‖(excitation (↑kF) v) ((seaInverse (↑kF) v) h - h) + (excitation (↑kF) v) h‖ ≤ …
  refine norm_add_le_of_le ((excitation kF v).le_of_opNorm_le_of_le H.right.norm_excitation_le
    (H.norm_inverse_sub_le h)) ?_
  --> ⊢ ‖(excitation (↑kF) v) h‖ ≤ 1 * felt kF v h
  rw [← excitation_sub_one kF H.right.memLp]
  --> ⊢ ‖(excitation ↑kF fun x => v x - 1) h‖ ≤ 1 * felt kF v h
  exact (1 - fermiProj kF).le_of_opNorm_le norm_one_sub_fermiProj_le _

variable (hα : ‖α‖ ≤ 1) (e : seaInverse kF u (freeHole kF y) = α • freeHole kF y + h)
include hα e

/-- The inverse of the product is nearly the product of the inverses. -/
theorem norm_green_sub_le (z : Space) :
    ‖green kF (fun t => u t * v t) z y -
        (α * green kF v z y + ⟪freeHole kF z, seaInverse kF v h⟫)‖ ≤
      a * κ * (‖amplitude kF v (freeHole kF y)‖ + ‖amplitude kF v h‖) := by
  have key := congrArg (pairing (seaInverse kF (fun t => u t * v t) (freeHole kF z)))
    (toeplitz_mul_seaInverse H.left.1.1 H.right.1
      (fermiProj_seaInverse H.left.1 (fermiProj_freeHole y)))
  --> key : pairing ((seaInverse ↑kF fun t => u t * v t) (freeHole (↑kF) z)) ((toeplitz ↑kF fun x => u x * v x) ((seaInverse (↑kF) v) ((seaInverse (↑kF) u) (freeHole (↑kF) y)))) = pairing ((seaInverse ↑kF fun t => u t * v t) (freeHole (↑kF) z)) ((toeplitz (↑kF) u) ((seaInverse (↑kF) u) (freeHole (↑kF) y)) + (fermiProj ↑kF) ((mulOp u) ((amplitude (↑kF) v) ((seaInverse (↑kF) u) (freeHole (↑kF) y)))))
  rw [toeplitz_seaInverse H.left.1, pairing_add, pairing_seaInverse H.joint,
    pairing_seaInverse H.joint, seaInverse_toeplitz H.joint, ← pairing_fermiProj,
    ← pairing_mulOp _ _ H.left.memLp, e] at key
  --> key : pairing (freeHole (↑kF) z) ((seaInverse (↑kF) v) (α • freeHole (↑kF) y + h)) = pairing (freeHole (↑kF) z) ((seaInverse ↑kF fun t => u t * v t) (freeHole (↑kF) y)) + pairing ((mulOp u) ((fermiProj ↑kF) …)) ((amplitude (↑kF) v) (α • freeHole (↑kF) y + h))
  have size : ‖amplitude kF v (α • freeHole kF y + h)‖ ≤
      ‖amplitude kF v (freeHole kF y)‖ + ‖amplitude kF v h‖ := by
    grw [(amplitude kF v).map_add, (amplitude kF v).map_smul, norm_add_le, norm_smul, hα, one_mul]
  refine (norm_sub_rev ..).trans_le (le_of_eq_of_le (congrArg _ ?_) (norm_pairing_le
    ((excitation kF u).le_of_opNorm_le_of_le H.left.norm_excitation_le
      (norm_apply_freeHole_le (kF := kF) H.norm_joint_le z)) size))
  --> ⊢ α * green (↑kF) v z y + … - green (↑kF) (fun t => u t * v t) z y = pairing ((excitation (↑kF) u) ((seaInverse ↑kF fun t => u t * v t) (freeHole (↑kF) z))) ((amplitude (↑kF) v) (α • freeHole (↑kF) y + h))
  rw [(seaInverse kF v).map_add, (seaInverse kF v).map_smul, pairing_add, pairing_smul] at key
  --> key : α * pairing (freeHole (↑kF) z) ((seaInverse (↑kF) v) (freeHole (↑kF) y)) + pairing (freeHole (↑kF) z) ((seaInverse (↑kF) v) h) = …
  rw [excitation_apply, sub_pairing, pairing_fermiProj, fermiProj_amplitude, pairing_zero, sub_zero,
    ← pairing_freeHole]
  --> ⊢ α * green (↑kF) v z y + pairing (freeHole (↑kF) z) ((seaInverse (↑kF) v) h) - … = pairing ((mulOp u) ((fermiProj ↑kF) …)) …
  exact sub_eq_of_eq_add' key

/-- **The entries at the end `y`.** Up to small errors, only the free part of its dressed hole
responds to `v`. -/
theorem norm_green_sub_le_felt (z : Space) :
    ‖green kF (fun t => u t * v t) z y - (α * green kF v z y + ⟪freeHole kF z, h⟫)‖ ≤
      a * κ * ‖amplitude kF v (freeHole kF y)‖ + (a * κ * (1 + b * κ) + κ) * felt kF v h := by
  obtain ⟨ha, -, hκ⟩ := H.nonneg
  --> ha : 0 ≤ a;  hκ : 0 ≤ κ
  refine le_of_eq_of_le (congrArg _ (by rw [inner_sub_right]; ring)) ((norm_add_le_of_le
    (H.norm_green_sub_le hα e z) (norm_inner_freeHole_le (H.norm_inverse_sub_le h) z)).trans ?_)
  --> ⊢ a * κ * (… + ‖(amplitude (↑kF) v) h‖) + κ * felt kF v h ≤ a * κ * ‖(amplitude (↑kF) v) (freeHole (↑kF) y)‖ + …
  linear_combination a * κ * H.norm_amplitude_le h

/-- The entry between the ends of two different dipoles. -/
theorem norm_exchange_le (hh : ‖h‖ ≤ δ) (hz : IsDressed kF v z δ') :
    ‖green kF (fun t => u t * v t) z y‖ ≤
      ‖green kF v y z‖ + ‖⟪freeHole kF z, h⟫‖ + (δ' * δ + a * κ * (b + b * δ)) := by
  obtain ⟨⟨β, h', hβ, hh', e'⟩, ha, -, hκ⟩ := And.intro hz H.nonneg
  --> β : ℂ;  h' : Orbital;  hβ : ‖β‖ ≤ 1;  hh' : ‖h'‖ ≤ δ'
  --> e' : (seaInverse (↑kF) v) (freeHole (↑kF) z) = β • freeHole (↑kF) z + h';  ha : 0 ≤ a;  hκ : 0 ≤ κ
  have key := H.norm_green_sub_le hα e z
  --> key : ‖green (↑kF) (fun t => u t * v t) z y - (α * green (↑kF) v z y + ⟪freeHole (↑kF) z, (seaInverse (↑kF) v) h⟫)‖ ≤ a * κ * (‖(amplitude (↑kF) v) (freeHole (↑kF) y)‖ + ‖(amplitude (↑kF) v) h‖)
  rw [← pairing_freeHole, ← pairing_seaInverse H.right.1, e', add_pairing, smul_pairing,
    pairing_freeHole, green_comm H.right.1] at key
  --> key : ‖… - (α * green (↑kF) v y z + (β * ⟪freeHole (↑kF) z, h⟫ + pairing h' h))‖ ≤ …
  refine (norm_le_insert' _ _).trans ((add_le_add
    (norm_add_le_of_le (norm_mul_le_of_le hα le_rfl)
      (norm_add_le_of_le (norm_mul_le_of_le hβ le_rfl) (norm_pairing_le hh' hh))) key).trans ?_)
  --> ⊢ 1 * ‖green (↑kF) v y z‖ + (1 * ‖⟪freeHole (↑kF) z, h⟫‖ + δ' * δ) + a * κ * (‖(amplitude (↑kF) v) (freeHole (↑kF) y)‖ + ‖(amplitude (↑kF) v) h‖) ≤ …
  linear_combination a * κ * (norm_apply_freeHole_le (kF := kF) H.right.2 y +
    (amplitude kF v).le_of_opNorm_le_of_le H.right.2 hh)

end AreGentle

variable {J : ℕ → Space → ℝ} {A B : Dipole} {g g' : ℝ} {τ : ℕ}

/-- The kick of one side of a triangle is the product of those of the other two. So two solved
dipoles give bounds for a longer one. -/
theorem AreGentle.hasHole
    (H : AreGentle kF (dipoleKick (J 0) (z, y)) (dipoleKick (J 0) (x, z)) a b κ)
    (hy : IsDressed kF (dipoleKick (J 0) (z, y)) y δ)
    (hx : IsDressed kF (dipoleKick (J 0) (x, z)) x δ') (hg : ‖⟪freeHole kF y, freeHole kF x⟫‖ ≤ g) :
    HasHole kF J (x, y) κ (g + δ' + δ + (δ' * δ + a * κ * (b + b * δ))) κ := by
  obtain ⟨α, h, hα, hh, e⟩ := hy
  --> α : ℂ;  h : Orbital;  hα : ‖α‖ ≤ 1;  hh : ‖h‖ ≤ δ
  --> e : (seaInverse (↑kF) (dipoleKick (J 0) (z, y))) (freeHole (↑kF) y) = α • freeHole (↑kF) y + h
  have kick : (fun t => dipoleKick (J 0) (z, y) t * dipoleKick (J 0) (x, z) t) =
      dipoleKick (J 0) (x, y) := by ext; /-> ⊢ dipoleKick (J 0) (z, y) x✝ * dipoleKick (J 0) (x, z) x✝ = dipoleKick (J 0) (x, y) x✝ -/ simp only [dipoleKick, ← cis_add, sub_add_sub_cancel']
  obtain ⟨weak, inverse, entry⟩ :=
    kick ▸ And.intro H.joint (And.intro H.norm_joint_le (H.norm_exchange_le hα e hh hx))
  --> weak : IsWeakKick (↑kF) (dipoleKick (J 0) (x, y))
  --> inverse : ‖seaInverse (↑kF) (dipoleKick (J 0) (x, y))‖ ≤ κ
  --> entry : ‖green (↑kF) (dipoleKick (J 0) (x, y)) x y‖ ≤ ‖green (↑kF) (dipoleKick (J 0) (x, z)) y x‖ + ‖⟪freeHole (↑kF) x, h⟫‖ + (δ' * δ + a * κ * (b + b * δ))
  exact ⟨weak, inverse,
    entry.trans (by linarith [hx.norm_le y, norm_inner_freeHole_le (kF := kF) hh x]),
    .of_norm_le inverse, .of_norm_le inverse⟩

/-- The residual, in terms of four entries. -/
theorem norm_spinResidual_le_green {kF : ℕ → Fermi} (hJ : ∀ s < 3, IsCentral (J s)) (hτ : τ < 2)
    (hg : ‖ownEntry (kF 0) J A‖ ≤ g) (hg' : ‖ownEntry (kF τ) J B‖ ≤ g') :
    let w (A B : Dipole) (z : Space) := dipoleKick (J 0) A z * dipoleKick (J τ) B z
    IsWeakKick (kF 0) (w A B) → IsWeakKick (kF τ) (w B A) → ‖green (kF τ) (w B A) B.1 B.2‖ ≤ F →
    ‖spinResidual (kF ·) J τ A B‖ ≤
      g * g' * (‖dipoleKick (J τ) A B.1 - 1‖ + ‖dipoleKick (J τ) B A.2 - 1‖) +
        g * ‖green (kF τ) (w B A) B.1 B.2 - ownEntry (kF τ) J B‖ +
        F * ‖green (kF 0) (w A B) A.1 A.2 - ownEntry (kF 0) J A‖ +
        if τ = 0 then ‖green (kF 0) (w A B) B.2 A.1‖ * ‖green (kF 0) (w A B) B.1 A.2‖ else 0 := by
  intro w hw hw' hF
  --> w : Dipole → Dipole → Space → ℂ;  hw : IsWeakKick (↑(kF 0)) (w A B)
  --> hw' : IsWeakKick (↑(kF τ)) (w B A);  hF : ‖green (↑(kF τ)) (w B A) B.1 B.2‖ ≤ F
  have det (s t) (hs : s < 3 := by omega) (ht : t < 3 := by omega) :=
    ((isKick_dipoleKick (hJ s hs).1 A).mul (isKick_dipoleKick (hJ t ht).1 B)).norm_seaDet_le_one
      (kF := kF s)
  --> det : ∀ (s t : ℕ), autoParam (s < 3) norm_spinResidual_le_green._auto_1_1 → autoParam (t < 3) norm_spinResidual_le_green._auto_1_3 → ‖seaDet ↑(kF s) fun x => dipoleKick (J s) A x * dipoleKick (J t) B x‖ ≤ 1
  have mul := @norm_mul_le_of_le ℂ _
  --> mul : ∀ {a₁ a₂ : ℂ} {r₁ r₂ : ℝ}, ‖a₁‖ ≤ r₁ → ‖a₂‖ ≤ r₂ → ‖a₁ * a₂‖ ≤ r₁ * r₂
  have := Complex.ofReal_ne_zero.2 ν_pos.ne'
  --> this : ↑ν ≠ 0
  refine (congrArg norm ?_).trans_le ((mul (mul (det (1 - τ) 1) (det τ 0)) <|
    norm_add_le_of_le (mul (mul hg hg') ((hJ τ (by omega)).norm_phase_le A B)) <|
    mul (norm_cis (J τ (B.1 - A.1) - J τ (B.2 - A.2))).le <| norm_sub_le_of_le
      (norm_add_le_of_le (mul hg (le_refl ‖green (kF τ) (w B A) B.1 B.2 - ownEntry (kF τ) J B‖))
        (mul hF (le_refl ‖green (kF 0) (w A B) A.1 A.2 - ownEntry (kF 0) J A‖)))
      (le_refl ‖if τ = 0 then green (kF 0) (w A B) B.2 A.1 * green (kF 0) (w A B) B.1 A.2
        else 0‖)).trans_eq ?_)
  · rw [green_comm hw B.2]
    simp only [w, mul_comm (dipoleKick (J 0) B _)] at hw hw' ⊢
    --> hw : IsWeakKick ↑(kF 0) fun z => dipoleKick (J 0) A z * dipoleKick (J τ) B z
    --> hw' : IsWeakKick ↑(kF τ) fun z => dipoleKick (J τ) A z * dipoleKick (J 0) B z  ⊢ (long)
    interval_cases τ <;> simp [spinResidual, seaMoment_eq_det_green hw, seaMoment_eq_det_green hw',
      Matrix.det_fin_two] <;> field
  --> ⊢ 1 * 1 * (… + 1 * (… + … + ‖if τ = 0 then green (↑(kF 0)) (w A B) B.2 A.1 * green (↑(kF 0)) (w A B) B.1 A.2 else 0‖)) = g * g' * (‖dipoleKick (J τ) A B.1 - 1‖ + ‖dipoleKick (J τ) B A.2 - 1‖) + g * ‖green (↑(kF τ)) (w B A) B.1 B.2 - ownEntry (↑(kF τ)) J B‖ + F * ‖green (↑(kF 0)) (w A B) A.1 A.2 - ownEntry (↑(kF 0)) J A‖ + …
  · simp only [apply_ite norm, norm_mul, norm_zero]; /-> ⊢ 1 * 1 * (… + 1 * (… + …)) = g * g' * (‖dipoleKick (J τ) A B.1 - 1‖ + ‖dipoleKick (J τ) B A.2 - 1‖) + g * ‖green (↑(kF τ)) (w B A) B.1 B.2 - ownEntry (↑(kF τ)) J B‖ + F * ‖green (↑(kF 0)) (w A B) A.1 A.2 - ownEntry (↑(kF 0)) J A‖ + if τ = 0 then ‖green (↑(kF 0)) (w A B) B.2 A.1‖ * ‖green (↑(kF 0)) (w A B) B.1 A.2‖ else 0 -/ ring

end Jellium.Growth

end Jellium.Upper.Growth.Apart

/-!
----------------------------------------------------------------------------------------------------
# Chapter 8. The sea around one dipole

The numerics solve for the kicked sea in a finite basis, with bounds on what it leaves out.

A *shell* is a length of the dipole for which we do that, with either spin. A *problem* is one such
dipole in one of the two seas. The functions that describe its solution are its *members*. Each is a
*profile*, in the radius and the polar angle, times a cosine or sine of the azimuth, and its *kind*
says on which grid it is tabulated. The checker computes with *balls*, which are intervals, or much
faster with *words*, which are integers that stand for numbers in fixed point.

* `TwoSided.Interface`: The three parts of the calculation
* `Kick.Galerkin`: Operators in a finite basis
* `TwoSided.Particles`: The modes of a kick
* `TwoSided.Modal`: What the entries for two dipoles need to know about each
* `Sea.Model`: A finite model of a kick
* `Sea.Resolve`: Approximate modes resolve a kick
* `Sea.Cubature`: Integrals over spheres and balls
* `TwoSided.Fixed`: Fixed-point arithmetic
* `Sea.Packed`: Words with checked ranges, and packed indices
* `Sea.Setup`: The sea in the field of one dipole
* `Dipoles.RealY`: Real spherical harmonics
* `Sea.Profile`: Profiles
* `Sea.Dilated`: Orbitals of the smaller sea
* `Sea.Basis`: A basis of the Fermi sea
* `Sea.Pairs`: Complex numbers as pairs of words
* `Kinetic.Powers`: A Laguerre series is a polynomial times a Gaussian
* `Sea.Ends`: The kick as a profile
* `Sea.Elements`: The matrix of a kick
* `Sea.Operators`: The stored matrices are a model of the kick
* `Sea.Modes`: The stored vectors are modes of the kick
* `Sea.Solution`: The solution for one dipole
* `Sea.Diagonals`: Vectors and forms on the grids
* `Sea.Spectrum`: Overlaps in momentum space
* `Sea.Hankel`: The transform of a function that is known on spheres
* `Sea.Holes`: Holes in momentum space
* `Sea.Gradient`: The gradient of the angle of a kick
* `Sea.Taylor`: Words for cosines and Bessel functions
* `Sea.Sampled`: The atoms on the grids
* `Sea.Smeared`: The value of a density at a point
* `Sea.Products`: The partial waves of the profiles
* `Sea.Tabulated`: The tables of all the profiles
* `Sea.Identities`: What the members are
* `Sea.Wide`: Norms and inner products of listed members
* `Sea.Solved`: The sea is solved for every dipole
* `Sea.Families`: The members that belong to the modes
* `Sea.Rows`: The two bounds on the pair phases that `MatrixChecks` asks for
* `Kinetic.Derivatives`: The gradient and the Laplacian of a series
* `Sea.Currents`: The currents and the wakes
-/

section Jellium.Upper.TwoSided.Interface

/-!
# The three parts of the calculation

1. The energy is reduced to terms with one dipole, and to a finite sum of `blockSum`s.
2. The sea is solved in the field of each dipole (`IsSolved`), and the functions that describe the
   solution are tabulated in momentum space (`AreTabulated`).
3. The `blockSum`s are bounded, node by node.

This file states what those parts need from each other. A *member* `F m` is a function of space that
moves rigidly with its dipole, such as a dressed hole or a density. `Sea/Members.py` numbers them.
-/

open MeasureTheory Finset Real Jellium.Kick Jellium.Math Numerics Jellium.Dipoles
open Complex (I)
open scoped Shortcuts ComplexConjugate

namespace Jellium.TwoSided

variable (J : ℕ → Space → ℝ) (F : ℕ → Space → ℂ)

/-- The overlap of two vertices. -/
noncomputable def vertexOverlap (g g' : RigidMotion) (v w : ℕ) : ℂ :=
  waveOverlap up_vertex_count (up_vertex_number (up_vertex_zone v)) g g'
    (wave 0 0 (up_vertex_size v) (up_vertex v)) (wave 0 0 (up_vertex_size w) (up_vertex w))

/-- What we integrate for the dipoles number `a` and `b`, if their relative spin is `τ`. -/
noncomputable def spinGridded (a b τ : ℕ) (A B : Dipole) : ℂ :=
  gridded (seasOf a) J (up_dipole_length a) (up_dipole_length b) τ A B (up_several_weight a b)

/-- The sum of `spinGridded` over the spins in the shells `t` and `u`. -/
noncomputable def shellGridded (t u : ℕ) (A B : Dipole) : ℂ :=
  ∑ p ∈ range up_spin_pairs, spinGridded J (up_first t p) (up_second u p) (p % 2) A B

/-- The Coulomb energy of two dipoles times their correlation `Γ`, summed over the angles of a
block. By symmetry, half the range of two of the angles is enough. -/
noncomputable def blockSumOf (x : ℕ) (Γ : Dipole → Dipole → ℂ) : ℝ :=
  let d (side : ℕ) := up_length (up_block_shell x side)
  ∑ i ∈ range (up_rule_size (up_block_rule x 0) / 2), up_weight (up_block_rule x 0) i *
    ∑ j ∈ range (up_rule_size (up_block_rule x 1)), up_weight (up_block_rule x 1) j *
      ((∑ k ∈ range (up_ring_turns x i j),
        let g := place (up_distance (up_block_distance x)) (up_node (up_block_rule x 0) i) 0
        let g' := place 0 (up_node (up_block_rule x 1) j) (π * (k + 1 / 2) / up_ring_turns x i j)
        (vertexOverlap g g' (up_block_vertex x 0) (up_block_vertex x 1) *
          Γ (dipole g (d 0)) (dipole g' (d 1))).re) / up_ring_turns x i j)

/-- The sum over the angles of a block, for all the spins in its shells. -/
noncomputable def blockSum (x : ℕ) : ℝ :=
  blockSumOf x (shellGridded J (up_block_shell x 0) (up_block_shell x 1))

/-- The phases between two dipoles, and their noise, are overlaps. -/
def HasPhases : Prop :=
  ∀ a < up_shells, ∀ b < up_shells, ∀ i < up_distances, ∀ g g' : RigidMotion,
    ‖g 0 - g' 0‖ = up_distance i →
    let A := dipole g (up_length a)
    let B := dipole g' (up_length b)
    let w (s : ℕ) := vertexOverlap g g' (up_phase_vertex a s 0) (up_phase_vertex b s 1)
    (∀ s < 2, |J s (B.1 - A.1) - J s (B.2 - A.2) - (w s).im| ≤ up_phase_error a b) ∧
    ‖-noise (J 2) A B - w 2‖ ≤ up_phase_error a b

/-- The table of member `m`. -/
noncomputable def memberWave (m : ℕ) : ℕ → Space → ℝ :=
  wave (up_profile_order (m / 2)) (m % 2) (up_profile_size (m / 2)) (up_profile (m / 2))

/-- The tables give the overlaps of the functions `F m`. -/
structure AreTabulated : Prop where
  kind_lt (p : ℕ) : up_profile_kind p < up_kinds
  memLp : ∀ m, m / 2 < up_profiles → MemLp (F m) 2
  /-- The wave numbers of a hole are in the units of its sea. -/
  close {m n : ℕ} {r : ℝ} {g g' : RigidMotion} :
    m / 2 < up_profiles → n / 2 < up_profiles → up_profile_kind (m / 2) = up_profile_kind (n / 2) →
    up_profile_sea (m / 2) = up_profile_sea (n / 2) →
    up_meets (m / 2) (n / 2) r = 1 → ‖g 0 - g' 0‖ ≤ r →
    ‖overlap g g' (F m) (F n) - waveOverlap (up_wave_count (up_profile_kind (m / 2)))
        (up_fermi (up_profile_sea (m / 2)) * up_wave_number (up_profile_kind (m / 2)) ·) g g'
        (memberWave m) (memberWave n)‖ ≤
      up_overlap_error (m / 2) (n / 2) r

/-- The kick that dipole number `a` gives to its own sea (`s = 0`) or to the other one. -/
noncomputable def kickOf (a s : ℕ) : Space → ℂ := dipoleKick (J s) (upright (up_dipole_length a))

/-- What the members and numbers of dipole `a` mean. Its dressed holes are `h 0 ± i h 1`. -/
structure IsSolved (a : ℕ) (h : ℕ → Orbital) : Prop where
  /-- The mean of the kicks on the two seas and on the meter. -/
  det : ‖exp (-noise (J 2) (upright (up_dipole_length a)) (upright (up_dipole_length a)) / 2) *
      (seaDet (seasOf a 0) (kickOf J a 0) * seaDet (seasOf a 1) (kickOf J a 1)) - up_det a‖ ≤
    up_det_error a
  size : ∀ z, ‖kickOf J a 0 z - 1‖ ≤ up_kick_size a
  kick_norm : ∀ s < 2, NormLe volume (kickOf J a s · - 1) (up_kick_norm a s)
  /-- The square of this norm is about the number of particles that the kick excites. -/
  pairs : ∀ s < 2, HSLe (amplitude (seasOf a s) (kickOf J a s)) √(up_pairs a s)
  dressed : AreDressed (seasOf a 0) (kickOf J a 0) (upright (up_dipole_length a)) (h 0 + I • h 1)
    (h 0 - I • h 1) (up_entry a) (up_dressing a) (up_probe_error a)
  isLocal : ∀ s < 2, IsLocal (seasOf a s) (kickOf J a s) (F (up_field a s)) (F (up_density a s))
    (up_amplitude a s) (up_square a s) (up_nonlocal a s) (up_field_size a s) (up_density_error a s)
  /-- The inversion of space swaps the ends of the dipole. -/
  mirror : ∀ s < 2, ∀ x, conj (F (up_field a s) (-x)) = F (up_field a s) x ∧
    conj (F (up_density a s) (-x)) = F (up_density a s) x
  probe : ∀ z < 2, (h z).toFun =ᵐ[volume] F (up_probe a z)
  /-- The exchange hole is the kick times the product of the two dressed holes. -/
  exchange_hole : ∀ x,
    F (up_exchange_hole a) x = kickOf J a 0 x * (F (up_probe a 0) x ^ 2 + F (up_probe a 1) x ^ 2)
  unkick : ∀ s < 2, ∀ x, F (up_unkick a s) x = conj (kickOf J a s x) - 1

end Jellium.TwoSided

end Jellium.Upper.TwoSided.Interface

section Jellium.Upper.Kick.Galerkin

/-!
# Operators in a finite basis

A matrix and finitely many orthonormal vectors define an operator, such as their projection.

Galerkin's method replaces an operator `A` by its compression `E * A * E`, where `E` is that
projection.
-/

open MeasureTheory Finset Jellium.Math
open scoped Shortcuts ComplexConjugate ComplexInnerProductSpace

namespace Jellium.Kick

section Operators

variable {H ι : Type*} [NormedAddCommGroup H] [InnerProductSpace ℂ H] {s : Finset ι} {b : ι → H}
  (S Y : ι → ι → ℂ)

/-- The operator with the matrix `S` between the vectors `b i`, for `i ∈ s`. -/
noncomputable def ofMatrix (s : Finset ι) (b : ι → H) (S : ι → ι → ℂ) : H →L[ℂ] H :=
  ∑ i ∈ s, ∑ j ∈ s, S i j • ketBra (b i) (b j)

variable [CompleteSpace H] {A E : H →L[ℂ] H}

variable [DecidableEq ι] (hb : ∀ i ∈ s, ∀ j ∈ s, ⟪b i, b j⟫ = if i = j then 1 else 0)
include hb

/-- The projection onto the span of the `b i`. It compresses an operator to its matrix, and the
Hilbert–Schmidt norm of a product with it is a finite sum. -/
theorem exists_projection :
    ∃ E : H →L[ℂ] H, IsStarProjection E ∧
      (∀ A, E * A * E = ofMatrix s b fun i j => ⟪b i, A (b j)⟫) ∧
      ∀ A, hsNorm (A * E) ^ 2 = ∑ i ∈ s, ‖A (b i)‖ ^ 2 := by
  let E := ∑ i ∈ s, ketBra (b i) (b i)
  have hE (i) (hi : i ∈ s) : E (b i) = b i := by simp +contextual [E, ketBra_apply, hb, hi]
  have hmul (A) : A * E = ∑ i ∈ s, ketBra (A (b i)) (b i) := by simp only [E, mul_sum, mul_ketBra]
  refine ⟨E, ⟨(hmul E).trans (sum_congr rfl fun i hi => by rw [hE i hi]), ?_⟩, fun A => ?_,
    fun A => ?_⟩
  --> ⊢ IsSelfAdjoint E
  · simp only [IsSelfAdjoint, E, star_sum, star_ketBra]
  --> A : H →L[ℂ] H  ⊢ E * A * E = ofMatrix s b fun i j => ⟪b i, A (b j)⟫
  · rw [sum_mul, sum_mul]
    --> ⊢ ∑ i ∈ s, ketBra (b i) (b i) * A * E = ofMatrix s b fun i j => ⟪b i, A (b j)⟫
    simp only [hmul, mul_apply_eq_comp, ketBra_apply, ofMatrix, smul_ketBra]
  --> A : H →L[ℂ] H
  · have hA : IsHS (A * E) := (IsTraceClass.sum _ fun _ => isTraceClass_ketBra _ _).isHS.mul_left A
    rw [← Complex.ofReal_inj, ← hA.hsInner_self, hsInner, ← mul_assoc, hmul,
      IsTraceClass.trace_sum _ fun _ => isTraceClass_ketBra _ _]
    --> ⊢ ∑ j ∈ s, trace (ketBra ((star (A * E) * A) (b j)) (b j)) = ↑(∑ i ∈ s, ‖A (b i)‖ ^ 2)
    simp +contextual only [trace_ketBra, mul_apply_eq_comp, inner_star_apply, hE]
    --> ⊢ ∑ x ∈ s, ⟪A (b x), A (b x)⟫ = ↑(∑ i ∈ s, ‖A (b i)‖ ^ 2)
    simp

end Operators

end Jellium.Kick

end Jellium.Upper.Kick.Galerkin

section Jellium.Upper.TwoSided.Particles

/-!
# The modes of a kick

The operator `T` is symmetric for the bilinear pairing. So it has orthonormal holes `γ` with
`T γ = λ conj γ`. The amplitude takes their conjugates to orthogonal particles, whose squared norms
are `1 / λ² - 1`. `Resolves` says how well a few approximate modes describe the amplitude.
-/

open MeasureTheory Finset Jellium.Kick Jellium.Math Jellium.Dipoles
open scoped Shortcuts ComplexConjugate ComplexInnerProductSpace

namespace Jellium.TwoSided

variable {kF : Fermi} {u : Space → ℂ} {γ : ℕ → Orbital} {l : ℕ → ℝ} {j : ℕ}

/-- The operator that takes `conj γ j` to `v j`. -/
noncomputable abbrev onModes (N : ℕ) (γ v : ℕ → Orbital) : Orbital →L[ℂ] Orbital :=
  dyads (range N) v fun j => bar (γ j)

/-- The projection onto the conjugates of the modes. -/
noncomputable def modeProj (N : ℕ) (γ : ℕ → Orbital) : Orbital →L[ℂ] Orbital :=
  onModes N γ fun j => bar (γ j)

/-- The particle that a kick makes of the conjugate of the hole `γ j`. -/
noncomputable def particle (kF : Fermi) (u : Space → ℂ) (γ : ℕ → Orbital) (j : ℕ) : Orbital :=
  amplitude kF u (bar (γ j))

/-- The formula for `particle` that holds if `T γ = l conj γ`. -/
noncomputable def modeParticle (u : Space → ℂ) (γ : ℕ → Orbital) (l : ℕ → ℝ) (j : ℕ) : Orbital :=
  (l j : ℂ)⁻¹ • mulOp u (γ j) - bar (γ j)

/-- The error of `modeParticle`. -/
noncomputable def particleMiss (kF : Fermi) (u : Space → ℂ) (γ : ℕ → Orbital) (l : ℕ → ℝ)
    (j : ℕ) : ℝ :=
  ‖particle kF u γ j - modeParticle u γ l j‖

/-- The first `N` modes are nearly singular vectors of the amplitude, with the squared values `κ`.
They leave out at most `√(τ y)` of the hole at `y`, and `σ` of any other. -/
structure Resolves (kF : Fermi) (u : Space → ℂ) (γ : ℕ → Orbital) (l κ : ℕ → ℝ) (N : ℕ)
    (τ : Space → ℝ) (σ ε : ℝ) : Prop extends IsWeakKick kF u where
  orthonormal : OrthonormalOn (range N) γ
  hole (j : ℕ) : fermiProj kF (γ j) = γ j
  value : ∀ j ∈ range N, l j ≠ 0 ∧ |l j| ≤ 1
  miss : RssLe (range N) (particleMiss kF u γ l) ε
  nonneg : 0 ≤ σ
  norm_le (g : Orbital) (α : ℂ) (y : Space) (c : ℕ → ℂ) :
    ‖amplitude kF u (g - modeProj N γ g) + ∑ j ∈ range N, c j • particle kF u γ j‖ ^ 2 ≤
      (‖α‖ * √(τ y) + σ * ‖g - α • freeHole kF y‖) ^ 2 + ∑ j ∈ range N, κ j * ‖c j‖ ^ 2

theorem bar_transport (g : RigidMotion) (v : Orbital) : bar (transport g v) = transport g (bar v) :=
  ext_inner_right ℂ ((transport_surjective g).forall.2 fun w => by
    rw [← pairing_eq_inner, pairing_transport, inner_transport, pairing_eq_inner])

theorem inner_bar_comm (v w : Orbital) : ⟪bar v, w⟫ = ⟪bar w, v⟫ := by
  rw [← pairing_eq_inner, pairing_comm, pairing_eq_inner]

theorem _root_.Jellium.Math.OrthonormalOn.bar {ι : Type*} [DecidableEq ι] {s : Finset ι}
    {b : ι → Orbital} (h : OrthonormalOn s b) : OrthonormalOn s fun i => bar (b i) :=
  fun i hi j hj => by rw [inner_bar_comm, bar_bar, h j hj i hi, if_congr eq_comm rfl rfl]

/-- The inverse kick nearly conjugates a particle. -/
theorem unkick_particle (hu : IsKick u) (hl : (l j : ℂ) ≠ 0) :
    unkick u (modeParticle u γ l j) =
      ((1 / l j - l j : ℝ) : ℂ) • γ j - (l j : ℂ) • bar (modeParticle u γ l j) := by
  refine ext_inner_right ℂ fun v => ?_
  --> v : Orbital
  --> ⊢ ⟪(unkick u) (modeParticle u γ l j), v⟫ = ⟪↑(1 / l j - l j) • γ j - ↑(l j) • bar (modeParticle u γ l j), v⟫
  have := inner_star_apply (star (mulOp u)) (bar (γ j)) v
  --> this : ⟪bar (γ j), (star (star (mulOp u))) v⟫ = ⟪(star (mulOp u)) (bar (γ j)), v⟫
  rw [star_star, star_mulOp hu.memLp, ← unkick] at this
  --> this : ⟪bar (γ j), (mulOp u) v⟫ = ⟪(unkick u) (bar (γ j)), v⟫
  simp only [modeParticle, map_sub, map_smul, unkick_mulOp hu, inner_sub_left, inner_smul_left,
    ← this, ← pairing_eq_inner, sub_pairing, smul_pairing, pairing_mulOp _ _ hu.memLp, map_inv₀,
    Complex.conj_ofReal]
  --> ⊢ (↑(l j))⁻¹ * ⟪γ j, v⟫ - pairing (γ j) ((mulOp u) v) = ↑(1 / l j - l j) * ⟪γ j, v⟫ - ↑(l j) * ((↑(l j))⁻¹ * pairing (γ j) ((mulOp u) v) - pairing (bar (γ j)) v)
  rw [pairing_eq_inner (bar _), bar_bar, mul_sub, mul_inv_cancel_left₀ hl]
  --> ⊢ … = ↑(1 / l j - l j) * ⟪γ j, v⟫ - (pairing (γ j) ((mulOp u) v) - ↑(l j) * ⟪γ j, v⟫)
  push_cast
  --> ⊢ … = (1 / ↑(l j) - ↑(l j)) * ⟪γ j, v⟫ - …
  ring

end Jellium.TwoSided

end Jellium.Upper.TwoSided.Particles

section Jellium.Upper.TwoSided.Modal

/-!
# What the entries for two dipoles need to know about each

Beyond `IsSolved`, they need the leading modes of each kick (see `Particles.lean`), bounds on what
those leave out, and their products with the kick and with the dressed holes. `IsModal` says which
members and numbers these are, and the folder `Sea` proves it.
-/

open MeasureTheory Finset Real Jellium.Kick Numerics Jellium.Dipoles
open Complex (I)
open scoped Shortcuts ComplexConjugate

namespace Jellium.TwoSided

variable (J : ℕ → Space → ℝ) (F : ℕ → Space → ℂ) (a : ℕ)

/-- The members that belong to mode `j` in sea `s`. The lifted one is as local as the kick. -/
structure HasMode (γ : ℕ → Orbital) (s j : ℕ) : Prop where
  hole : (γ j).toFun =ᵐ[volume] F (up_hole a s j)
  particle : (modeParticle (kickOf J a s) γ (up_value a s) j).toFun =ᵐ[volume] F (up_particle a s j)
  lifted : ∃ p, fermiProj (seasOf a s) p = p ∧ ‖p‖ ≤ up_lift_size a s ∧
    (modeParticle (kickOf J a s) γ (up_value a s) j + p).toFun =ᵐ[volume] F (up_lifted a s j)
  recoil (x : Space) : F (up_recoil a s j) x = (conj (kickOf J a s x) - 1) * F (up_particle a s j) x

/-- The members that mode `j` has only in the dipole's own sea. -/
structure HasOwnMode (γ : ℕ → Orbital) (j : ℕ) : Prop where
  surplus (x : Space) : F (up_surplus a j) x =
    F (up_particle a 0 j) x + up_value a 0 j * conj (F (up_particle a 0 j) x)
  mixed : ∀ z < 2, ∀ x,
    F (up_mixed a 0 j z) x = kickOf J a 0 x * F (up_hole a 0 j) x * F (up_probe a z) x ∧
    F (up_mixed a 1 j z) x = F (up_particle a 0 j) x * F (up_probe a z) x ∧
    F (up_mixed a 2 j z) x = F (up_surplus a j) x * F (up_probe a z) x
  dot : pairing (γ j) (freeHole (seasOf a 0) (upright (up_dipole_length a)).2) =
    ⟨up_mode_dot a j 0, -up_mode_dot a j 1⟩

/-- A solved dipole, whose modes in sea `s` have the holes `γ s`. -/
structure IsModal (h : ℕ → Orbital) (γ : ℕ → ℕ → Orbital) : Prop extends IsSolved J F a h where
  /-- At each level `k`, the modes resolve the kick. Beyond the first level, one overlap bounds what
  they leave out for the free holes at both ends of another dipole. -/
  resolves : ∀ s < 2, ∀ k < up_levels a s, ∃ τ,
    Resolves (seasOf a s) (kickOf J a s) (γ s) (up_value a s)
      (up_strength a s) (up_rank a s k) τ (up_tail_norm a s k) (up_leakage a s) ∧
    ∀ b < up_dipoles, ∀ g g' : RigidMotion, k ≠ 0 →
      let w := overlap g g' (F (up_point b k)) (F (up_tail a s k))
      τ (g'.symm (dipole g (up_dipole_length b)).1) ≤ w.re - w.im + up_tail_error a s k ∧
      τ (g'.symm (dipole g (up_dipole_length b)).2) ≤ w.re + w.im + up_tail_error a s k
  /-- Without any modes, one overlap bounds the whole particles that another kick makes of the two
  dressed holes. -/
  far : ∀ b < up_dipoles, ∀ s < 2, seasOf b s = seasOf a 0 →
    ∀ g g' : RigidMotion,
      let w := overlap g g' (F (up_point a 0)) (F (up_tail b s 0))
      let Z v := amplitude (seasOf a 0) (fun x => kickOf J b s (g'.symm x)) (transport g v)
      ‖Z (h 0 + I • h 1)‖ ^ 2 ≤ w.re - w.im ∧ ‖Z (h 0 - I • h 1)‖ ^ 2 ≤ w.re + w.im
  /-- The Gram matrix of the surpluses is below a diagonal one. -/
  surplus (c : ℕ → ℂ) : ‖∑ j ∈ range (up_surplus_rank a),
      c j • born (seasOf a 0) (kickOf J a 0) (particle (seasOf a 0) (kickOf J a 0) (γ 0) j)‖ ^ 2 ≤
    ∑ j ∈ range (up_surplus_rank a), up_surplus_weight a j * ‖c j‖ ^ 2
  hasMode : ∀ s < 2, ∀ j < up_mode_count a s, HasMode J F a (γ s) s j
  hasOwnMode : ∀ j < up_mode_count a 0, HasOwnMode J F a (γ 0) j
  near_unkick : ∀ s < 2, ∀ x, F (up_near_unkick a s) x = conj (kickOf J a s x) - 1
  jolt : ∀ z < 2, ∀ x, F (up_jolt a z) x = (kickOf J a 0 x - 1) * F (up_probe a z) x
  mass : ‖h 0 + I • h 1‖ ^ 2 = up_probe_square a ∧ ‖h 0 - I • h 1‖ ^ 2 = up_probe_square a
  /-- The halo is the density of the second dressed hole. -/
  halo :
    let g := mulOp (kickOf J a 0) (h 0 - I • h 1)
    ∀ᵐ x, F (up_halo a 0) x - I * F (up_halo a 1) x = conj (g.toFun x) * g.toFun x

end Jellium.TwoSided

end Jellium.Upper.TwoSided.Modal

section Jellium.Upper.TwoSided.Sea.Model

/-!
# A finite model of a kick

Everything about a kick `u` follows from `T = toeplitz u` and its `defect`, `1 - T T†`. We
approximate these by `1 + S` and `X`, which are calculated in the range of a projection `E`. Nothing
need be known about completeness: it is enough that the kick barely moves the rest of the sea.

## Main results

* `IsModel.hsLe_toeplitz`, `IsModel.hsLe_defect` and `IsModel.abs_sub_trace_le`: the errors of the
  model. The leak `ℓ` enters the trace only at second order.
* `DefectLe.isLocal`: the distance from the amplitude `Z` of the kick to a local field.
-/

open MeasureTheory Finset Jellium.Kick Jellium.Dipoles Jellium.Math
open scoped Shortcuts ComplexConjugate ComplexInnerProductSpace

namespace Jellium.TwoSided.Sea

variable {kF : Fermi} {u ζ f ρ : Space → ℂ} {A B E S X : Orbital →L[ℂ] Orbital}
  {ℓ μ τ θ a r t δ ε : ℝ}

/-- The part of a hole that the inverse kick lifts out of the sea. -/
noncomputable def escape (kF : Fermi) (u : Space → ℂ) : Orbital →L[ℂ] Orbital :=
  excitation kF fun x => conj (u x)

/-- The operator `1 - T T†`. -/
noncomputable def defect (kF : Fermi) (u : Space → ℂ) : Orbital →L[ℂ] Orbital :=
  star (escape kF u) * escape kF u

/-- The diagonal of an operator in the sea. -/
noncomputable def seaDiag (kF : Fermi) (A : Orbital →L[ℂ] Orbital) (x : Space) : ℂ :=
  ⟪fermiVec kF x, A (fermiVec kF x)⟫

/-- The kick moves the holes outside the range of `E` by at most `ℓ`. -/
structure Leaks (kF : Fermi) (u : Space → ℂ) (E : Orbital →L[ℂ] Orbital) (ℓ : ℝ) :
    Prop extends IsKick u where
  proj : IsStarProjection E
  leak : HSLe (mulOp (u · - 1) * fermiProj kF * (1 - E)) ℓ

/-- In the range of `E`, the operators `S` and `X` approximate `T - 1` and `1 - T T†`. Their errors
have Hilbert–Schmidt norms of the order `μ`, and traces of the order `τ`. -/
structure IsModel (kF : Fermi) (u : Space → ℂ) (E S X : Orbital →L[ℂ] Orbital) (ℓ μ τ : ℝ) : Prop
    extends Leaks kF u E ℓ where
  first : IsSlight (E * (toeplitz kF u - 1) * E - S) μ τ
  second : IsSlight (S + star S + S * star S + X) (5 * μ) (5 * τ)
  small : 0.71 * ℓ + μ ≤ 0.05

/-- The defect of the kick is at most `θ`. -/
structure DefectLe (kF : Fermi) (u : Space → ℂ) (θ : ℝ) : Prop extends IsWeakKick kF u where
  norm_escape_le : ‖escape kF u‖ ^ 2 ≤ θ
  le : θ ≤ 0.3

/-! ### Exact relations -/

/-- Pythagoras' theorem, for the parts within and outside the sea. -/
theorem norm_outside_sq (v : Orbital) :
    ‖(1 - fermiProj kF) v‖ ^ 2 = ‖v‖ ^ 2 - ‖fermiProj kF v‖ ^ 2 := by
  have : ⟪v, fermiProj kF v⟫ = ⟪fermiProj kF v, fermiProj kF v⟫ := by
    rw [← inner_star_apply, star_fermiProj, fermiProj_fermiProj]
  rw [sub_apply, one_apply_eq_self, norm_sub_sq (𝕜 := ℂ), this, inner_self_eq_norm_sq]
  --> ⊢ ‖v‖ ^ 2 - 2 * ‖(fermiProj ↑kF) v‖ ^ 2 + ‖(fermiProj ↑kF) v‖ ^ 2 = ‖v‖ ^ 2 - ‖(fermiProj ↑kF) v‖ ^ 2
  ring

theorem star_defect : star (defect kF u) = defect kF u := IsSelfAdjoint.star_mul_self _

theorem norm_defect : ‖defect kF u‖ = ‖escape kF u‖ ^ 2 :=
  CStarRing.norm_star_mul_self.trans (sq _).symm

/-- By unitarity, the defect measures what leaves the sea. -/
theorem defect_eq (hu : IsKick u) : defect kF u = 1 - toeplitz kF u * star (toeplitz kF u) := by
  have := hu.conjugate.star_toeplitz_mul_self kF
  --> this : (star (toeplitz ↑kF fun x => (starRingEnd ℂ) (u x)) * toeplitz ↑kF fun x => (starRingEnd ℂ) (u x)) = 1 - star (excitation ↑kF fun x => (starRingEnd ℂ) (u x)) * excitation ↑kF fun x => (starRingEnd ℂ) (u x)
  rw [← star_toeplitz kF hu.memLp, star_star] at this
  --> this : toeplitz (↑kF) u * star (toeplitz (↑kF) u) = …
  rw [this, sub_sub_cancel, defect, escape]

theorem re_inner_defect (v : Orbital) : (⟪v, defect kF u v⟫).re = ‖escape kF u v‖ ^ 2 := by
  rw [defect, mul_apply_eq_comp, inner_star_apply, re_inner_self]

theorem norm_escape_sq (hu : IsKick u) (v : Orbital) :
    ‖escape kF u v‖ ^ 2 = ‖v‖ ^ 2 - ‖star (toeplitz kF u) v‖ ^ 2 := by
  rw [star_toeplitz kF hu.memLp, hu.conjugate.norm_toeplitz_apply_sq, sub_sub_cancel, escape]

theorem inverse_mul_defect (hu : IsWeakKick kF u) :
    seaInverse kF u * defect kF u = seaInverse kF u - star (toeplitz kF u) := by
  rw [defect_eq hu.1, mul_one_sub, ← mul_assoc, hu.inverse_mul, one_mul]

/-- The hole to which the inverse kick returns an excited particle. -/
theorem fermiProj_unkick_amplitude (hu : IsWeakKick kF u) {v : Orbital} (hv : fermiProj kF v = v) :
    fermiProj kF (unkick u (amplitude kF u v)) = (seaInverse kF u * defect kF u) v := by
  rw [inverse_mul_defect hu, sub_apply, star_toeplitz kF hu.memLp, toeplitz_hole hv, ← unkick,
    eq_sub_iff_add_eq', ← map_add, ← map_add, ← mulOp_seaInverse hu hv, unkick_mulOp hu.1,
    fermiProj_seaInverse hu hv]

/-- `Z† Z`, in terms of the defect. -/
theorem star_amplitude_mul (hu : IsWeakKick kF u) :
    star (amplitude kF u) * amplitude kF u =
      star (seaInverse kF u) * (seaInverse kF u * defect kF u) := by
  rw [inverse_mul_defect hu, amplitude, star_mul, mul_assoc, ← mul_assoc _ _ (seaInverse kF u),
    ← sub_sub_cancel 1 (star (excitation kF u) * _), ← hu.star_toeplitz_mul_self, one_sub_mul,
    mul_assoc, hu.mul_inverse, mul_one]

/-- The squared amplitude, to second order in the kick and beyond. -/
theorem norm_amplitude_sq (hu : IsWeakKick kF u) (v : Orbital) :
    ‖amplitude kF u v‖ ^ 2 = ‖escape kF u v‖ ^ 2 + ‖(seaInverse kF u * defect kF u) v‖ ^ 2 := by
  have := hu.norm_toeplitz_apply_sq kF (seaInverse kF u v)
  --> this : ‖(toeplitz (↑kF) u) ((seaInverse (↑kF) u) v)‖ ^ 2 = ‖(seaInverse (↑kF) u) v‖ ^ 2 - ‖(excitation (↑kF) u) ((seaInverse (↑kF) u) v)‖ ^ 2
  rw [inverse_mul_defect hu, sub_apply, norm_sub_sq (𝕜 := ℂ), inner_star_apply]
  --> ⊢ ‖(amplitude (↑kF) u) v‖ ^ 2 = ‖(escape kF u) v‖ ^ 2 + (‖(seaInverse (↑kF) u) v‖ ^ 2 - 2 * RCLike.re ⟪(toeplitz (↑kF) u) ((seaInverse (↑kF) u) v), v⟫ + ‖(star (toeplitz (↑kF) u)) v‖ ^ 2)
  rw [toeplitz_seaInverse hu] at this ⊢
  --> this : ‖v‖ ^ 2 = ‖(seaInverse (↑kF) u) v‖ ^ 2 - ‖(excitation (↑kF) u) ((seaInverse (↑kF) u) v)‖ ^ 2
  --> ⊢ ‖(amplitude (↑kF) u) v‖ ^ 2 = ‖(escape kF u) v‖ ^ 2 + (‖(seaInverse (↑kF) u) v‖ ^ 2 - 2 * RCLike.re ⟪v, v⟫ + ‖(star (toeplitz (↑kF) u)) v‖ ^ 2)
  rw [inner_self_eq_norm_sq, norm_escape_sq hu.1, amplitude_apply]
  --> ⊢ ‖(excitation (↑kF) u) ((seaInverse (↑kF) u) v)‖ ^ 2 = ‖v‖ ^ 2 - ‖(star (toeplitz (↑kF) u)) v‖ ^ 2 + (‖(seaInverse (↑kF) u) v‖ ^ 2 - 2 * ‖v‖ ^ 2 + ‖(star (toeplitz (↑kF) u)) v‖ ^ 2)
  linarith

theorem hsNorm_amplitude_sq (hu : IsWeakKick kF u) (h : IsHS (seaInverse kF u * defect kF u)) :
    hsNorm (amplitude kF u) ^ 2 =
      hsNorm (escape kF u) ^ 2 + hsNorm (seaInverse kF u * defect kF u) ^ 2 :=
  ((hu.isHS kF).mul_right _).hasSum_sq.unique <|
    ((hu.conjugate.isHS kF).hasSum_sq.add h.hasSum_sq).congr_fun fun _ => norm_amplitude_sq hu _

theorem conj_mul_kick (hu : IsKick u) (x : Space) : conj (u x) * u x = 1 := by
  simp [Complex.conj_mul', hu.norm_eq]

theorem opNorm_kick_le (hu : IsKick u) : ‖mulOp u‖ ≤ 1 :=
  norm_mulOp_le hu.memLp fun x => (hu.norm_eq x).le

theorem inner_toeplitz_sub_one (hu : IsKick u) {v w : Orbital} (hv : fermiProj kF v = v)
    (hw : fermiProj kF w = w) : ⟪v, (toeplitz kF u - 1) w⟫ = ⟪v, mulOp (u · - 1) w⟫ := by
  rw [hu.toeplitz_eq_one_add, add_sub_cancel_left, mul_apply_eq_comp, mul_apply_eq_comp, hw,
    ← star_fermiProj, inner_star_apply, hv]

/-- The bound on a diagonal in the larger sea holds in both. -/
theorem _root_.Jellium.Kick.HasDiag.normLe_larger (h : HasDiag kF A f) (hA : HSLe A a) :
    NormLe volume f (a * √(fermiKernel 1 0)) :=
  (h.normLe hA).mono (mul_le_mul_of_nonneg_left (Real.sqrt_le_sqrt fermiKernel_zero_le) hA.nonneg)

/-- An operator in the sea has a diagonal. -/
theorem hasDiag_seaDiag (A : Orbital →L[ℂ] Orbital) :
    HasDiag kF (fermiProj kF * A) (seaDiag kF A) := by
  have := hasDiag_sandwich (kF := kF) (memLp_top_const 1) A
  --> this : HasDiag (↑kF) ((mulOp fun x => 1) * fermiProj ↑kF * A) fun t => 1 * ⟪fermiVec (↑kF) t, A (fermiVec (↑kF) t)⟫
  simp only [mulOp_const, one_smul, one_mul] at this
  --> this : HasDiag (↑kF) (fermiProj ↑kF * A) fun t => ⟪fermiVec (↑kF) t, A (fermiVec (↑kF) t)⟫
  exact this

/-- The diagonal of a multiple of the local field `Q ζ P`. -/
theorem hasDiag_local_field (hζ : MemLp ζ ⊤) (c : ℂ) :
    HasDiag kF (c • excitation kF ζ)
      fun x => c * (fermiKernel kF 0 * ζ x - seaDiag kF (mulOp ζ) x) := by
  convert (hasDiag_sandwich hζ (c • 1)).sub (hasDiag_seaDiag (mulOp ζ * fermiProj kF * c • 1))
    using 1
  --> ⊢ c • excitation (↑kF) ζ = mulOp ζ * fermiProj ↑kF * c • 1 - fermiProj ↑kF * (mulOp ζ * fermiProj ↑kF * c • 1)
  · rw [← one_sub_mul, ← mul_assoc, mul_smul_one, excitation]
  --> ⊢ (fun x => …) = fun t => ζ t * ⟪fermiVec (↑kF) t, (c • 1) (fermiVec (↑kF) t)⟫ - seaDiag kF (mulOp ζ * fermiProj ↑kF * c • 1) t
  · ext x
    --> x : Space
    --> ⊢ … = ζ x * ⟪fermiVec (↑kF) x, (c • 1) (fermiVec (↑kF) x)⟫ - seaDiag kF (mulOp ζ * fermiProj ↑kF * c • 1) x
    simp only [seaDiag, mul_smul_one, smul_apply, mul_apply_eq_comp, fermiProj_fermiVec,
      inner_smul_right, one_apply_eq_self, inner_fermiVec, sub_self]
    --> ⊢ c * (↑(fermiKernel (↑kF) 0) * ζ x - ⟪fermiVec (↑kF) x, (mulOp ζ) (fermiVec (↑kF) x)⟫) = ζ x * (c * ↑(fermiKernel (↑kF) 0)) - c * ⟪fermiVec (↑kF) x, (mulOp ζ) (fermiVec (↑kF) x)⟫
    ring

/-- The kernel of the sea is real, so the diagonal of a field commutes with any real-linear map. -/
theorem seaDiag_mulOp_comp (L : ℂ →L[ℝ] ℂ) (hf : MemLp f ⊤) (x : Space) :
    seaDiag kF (mulOp fun z => L (f z)) x = L (seaDiag kF (mulOp f) x) := by
  rw [seaDiag, seaDiag, inner_fermiVec_mulOp kF x x hf,
    inner_fermiVec_mulOp (g := fun z => L (f z)) kF x x (L.comp_memLp' hf), ← L.integral_comp_comm]
  --> ⊢ ∫ (z : Space), L (f z) * (↑(fermiKernel (↑kF) (z - x)) * ↑(fermiKernel (↑kF) (z - x))) = ∫ (x_1 : Space), L (f x_1 * (↑(fermiKernel (↑kF) (x_1 - x)) * ↑(fermiKernel (↑kF) (x_1 - x))))
  · refine integral_congr_ae (.of_forall fun z => ?_)
    --> z : Space  ⊢ (fun z => …) z = (fun x_1 => …) z
    simp only [← Complex.ofReal_mul]
    --> ⊢ L (f z) * ↑(fermiKernel (↑kF) (z - x) * fermiKernel (↑kF) (z - x)) = L (f z * ↑(fermiKernel (↑kF) (z - x) * fermiKernel (↑kF) (z - x)))
    rw [mul_comm, mul_comm (f z), ← Complex.real_smul, ← Complex.real_smul, map_smul]
  --> ⊢ Integrable (fun z => f z * (↑(fermiKernel (↑kF) (z - x)) * ↑(fermiKernel (↑kF) (z - x)))) volume
  · exact ((memLp_fermiKernel kF x).integrable_mul (memLp_fermiKernel kF x)).mul_of_top_right hf

theorem normLe_comp {L : ℂ →L[ℝ] ℂ} (hL : ‖L‖ ≤ r) (h : NormLe volume f a) :
    NormLe volume (fun x => L (f x)) (r * a) := by
  refine (NormLe.of_sq_le (L.comp_memLp' h.1).aestronglyMeasurable
    (h.integrable_sq.const_mul (r ^ 2)) (.of_forall fun x => ?_) ?_).mono
    (Real.sqrt_sq (mul_nonneg ((norm_nonneg _).trans hL) h.nonneg)).le
  --> x : Space  ⊢ ‖(⇑L ∘ f) x‖ ^ 2 ≤ r ^ 2 * ‖f x‖ ^ 2
  · grw [← mul_pow, Function.comp, L.le_of_opNorm_le hL]
  --> ⊢ ∫ (x : Space), r ^ 2 * ‖f x‖ ^ 2 ≤ (r * a) ^ 2
  · grw [integral_const_mul, h.integral_le, mul_pow]

/-- The distance from the amplitude to a local field `F`, from one integral. Its square is
`‖Z‖² - 2 Re ⟪F, Z - F / 2⟫`, and the last term needs only a diagonal. -/
theorem hsLe_sub_excitation {n w : ℝ} (hZ : IsHS (amplitude kF u))
    (ha : hsNorm (amplitude kF u) ^ 2 ≤ a) (hζ : MemLp ζ ⊤) (hi : Integrable ζ)
    (hn : NormLe volume ζ n) (hf : HasDiag kF (amplitude kF u - (2⁻¹ : ℂ) • excitation kF ζ) f)
    (hε : NormLe volume (fun x => f x - ρ x) ε) (hw : w ≤ (∫ x, conj (ζ x) * ρ x).re) :
    HSLe (amplitude kF u - excitation kF ζ) √(a - 2 * (w - n * ε)) := by
  have hF := isHS_excitation kF hζ hi
  --> hF : IsHS (excitation (↑kF) ζ)
  have hA := hZ.sub (hF.smul 2⁻¹)
  --> hA : IsHS (amplitude (↑kF) u - 2⁻¹ • excitation (↑kF) ζ)
  have h₂ := hf.normLe hA.hsLe
  --> h₂ : NormLe volume f (hsNorm (amplitude (↑kF) u - 2⁻¹ • excitation (↑kF) ζ) * √(fermiKernel (↑kF) 0))
  have int {g b} (hg : NormLe volume g b) : Integrable fun x => conj (ζ x) * g x :=
    hn.conjugate.1.integrable_mul hg.1
  have close := (Complex.abs_re_le_norm _).trans (norm_integral_mul_le_of_normLe hn.conjugate hε)
  --> close : |(∫ (x : Space), (starRingEnd ℂ) (ζ x) * (f x - ρ x)).re| ≤ n * ε
  simp only [mul_sub] at close
  --> close : |(∫ (x : Space), (starRingEnd ℂ) (ζ x) * f x - (starRingEnd ℂ) (ζ x) * ρ x).re| ≤ n * ε
  rw [integral_sub (int h₂) (int ((h₂.sub hε).congr fun _ => sub_sub_cancel ..)),
    ← hsInner_excitation_eq hζ hi hA (fun v => by
      --> close : |((∫ (a : Space), (starRingEnd ℂ) (ζ a) * f a) - ∫ (a : Space), (starRingEnd ℂ) (ζ a) * ρ a).re| ≤ n * ε
      --> v : Orbital  ⊢ (fermiProj ↑kF) ((amplitude (↑kF) u - 2⁻¹ • excitation (↑kF) ζ) v) = 0
      rw [sub_apply, map_sub, smul_apply, map_smul, fermiProj_amplitude, fermiProj_excitation,
        smul_zero, sub_zero]) hf, hsInner,
    mul_sub, (hF.star.isTraceClass_mul hZ).trace_sub (hF.star.isTraceClass_mul (hF.smul _)),
    mul_smul_comm, trace_smul, ← hsInner, ← hsInner, hF.hsInner_self] at close
  --> close : |(hsInner (excitation (↑kF) ζ) (amplitude (↑kF) u) - 2⁻¹ * ↑(hsNorm (excitation (↑kF) ζ) ^ 2) - ∫ (a : Space), (starRingEnd ℂ) (ζ a) * ρ a).re| ≤ n * ε
  refine (hZ.sub hF).hsLe_sqrt ?_
  --> ⊢ hsNorm (amplitude (↑kF) u - excitation (↑kF) ζ) ^ 2 ≤ a - 2 * (w - n * ε)
  rw [hsNorm_sub_rev, hF.hsNorm_sub_sq hZ]
  --> ⊢ hsNorm (excitation (↑kF) ζ) ^ 2 - 2 * (hsInner (excitation (↑kF) ζ) (amplitude (↑kF) u)).re + hsNorm (amplitude (↑kF) u) ^ 2 ≤ a - 2 * (w - n * ε)
  simp only [Complex.sub_re, inv_mul_eq_div, Complex.div_ofNat_re, Complex.ofReal_re] at close
  --> close : |(hsInner (excitation (↑kF) ζ) (amplitude (↑kF) u)).re - hsNorm (excitation (↑kF) ζ) ^ 2 / 2 - (∫ (a : Space), (starRingEnd ℂ) (ζ a) * ρ a).re| ≤ n * ε
  linarith [abs_le.1 close]

/-! ### The errors of truncation -/

theorem hsLe_one_sub_mul (hE : IsStarProjection E) (h : HSLe (star A * (1 - E)) ℓ) :
    HSLe ((1 - E) * A) ℓ :=
  h.star.congr (by rw [star_mul, star_star, hE.one_sub.2.star_eq])

/-- An operator is near its compression, if it is small outside it on both sides. The constant is
`√2`. -/
theorem hsLe_sub_compression (hE : IsStarProjection E) (h : HSLe (A * (1 - E)) ℓ)
    (h' : HSLe ((1 - E) * A) ℓ) : HSLe (A - E * A * E) (1.42 * ℓ) := by
  refine (hsLe_of_split hE ((h'.contract_right hE.norm_le).congr ?_) (h.congr ?_)).mono
    (Real.sqrt_le_iff.2 ⟨by linarith [h.nonneg], by linarith [sq_nonneg ℓ]⟩)
  --> ⊢ (1 - E) * A * E = (A - E * A * E) * E
  · rw [one_sub_mul, sub_mul, sub_mul, mul_assoc _ E E, hE.1.eq]
  --> ⊢ A * (1 - E) = (A - E * A * E) * (1 - E)
  · rw [sub_mul, mul_assoc _ E, hE.mul_one_sub_self, mul_zero, sub_zero]

/-- The algebra behind `IsModel.hsLe_inside`. Here `F` is the compression of `T - 1`, and `B` is the
part that enters the basis from outside. -/
theorem compression_defect {R : Type*} [Ring R] [StarRing R] {E : R} (hE : IsStarProjection E)
    (T S X : R) :
    let F := E * (T - 1) * E; let B := E * ((T - 1) * (1 - E));
    S + star S + S * star S + X + (F - S) * star (1 + F) + (1 + S) * star (F - S) + B * star B =
      X - E * (1 - T * star T) * E := by
  obtain ⟨A, rfl⟩ : ∃ A, T = A + 1 := ⟨T - 1, by simp⟩
  --> ⊢ let F := E * (A + 1 - 1) * E; let B := E * ((A + 1 - 1) * (1 - E)); … = X - E * (1 - (A + 1) * star (A + 1)) * E
  have (B : R) : E * (E * B) = E * B := by rw [← mul_assoc, hE.1.eq]
  simp only [add_sub_cancel_right, star_add, star_sub, star_mul, star_one, hE.2.star_eq]
  --> ⊢ S + star S + S * star S + X + (E * A * E - S) * (1 + E * (star A * E)) + (1 + S) * (E * (star A * E) - star S) + E * (A * (1 - E)) * ((1 - E) * star A * E) = X - E * (1 - (A + 1) * (star A + 1)) * E
  noncomm_ring [this]

namespace Leaks

variable (h : Leaks kF u E ℓ)
include h

/-- The inverse kick leaks no more. -/
theorem inverse : Leaks kF (fun x => conj (u x)) E ℓ := by
  have hu : MemLp (fun x => -conj (u x)) ⊤ := h.conjugate.memLp.neg
  refine ⟨h.conjugate, h.proj,
    (h.leak.contract_left (norm_mulOp_le hu fun x => by simp [h.norm_eq])).congr ?_⟩
  --> ⊢ (mulOp fun x => -(starRingEnd ℂ) (u x)) * ((mulOp fun x => u x - 1) * fermiProj ↑kF * (1 - E)) = (mulOp fun x => (starRingEnd ℂ) (u x) - 1) * fermiProj ↑kF * (1 - E)
  rw [← mul_assoc, ← mul_assoc, ← mulOp_mul hu h.memLp_sub_one]
  --> ⊢ (mulOp fun x => -(starRingEnd ℂ) (u x) * (u x - 1)) * fermiProj ↑kF * (1 - E) = …
  simp only [neg_mul, mul_sub_one, conj_mul_kick h.1, neg_sub_neg]

theorem hsLe_escape : HSLe (escape kF u * (1 - E)) ℓ := by
  rw [escape, ← excitation_sub_one kF h.conjugate.memLp, excitation, mul_assoc]
  --> ⊢ HSLe ((1 - fermiProj ↑kF) * ((mulOp fun x => (starRingEnd ℂ) (u x) - 1) * fermiProj ↑kF * (1 - E))) ℓ
  exact h.inverse.leak.contract_left norm_one_sub_fermiProj_le

theorem hsLe_right : HSLe ((toeplitz kF u - 1) * (1 - E)) ℓ :=
  (h.leak.contract_left (norm_fermiProj_le (kF := kF))).congr <| by
    --> ⊢ fermiProj ↑kF * ((mulOp fun x => u x - 1) * fermiProj ↑kF * (1 - E)) = (toeplitz (↑kF) u - 1) * (1 - E)
    simp only [h.toeplitz_eq_one_add, add_sub_cancel_left, mul_assoc]

theorem hsLe_left : HSLe ((1 - E) * (toeplitz kF u - 1)) ℓ :=
  hsLe_one_sub_mul h.proj <|
    h.inverse.hsLe_right.congr (by rw [star_sub, star_one, star_toeplitz kF h.memLp])

end Leaks

namespace IsModel

variable (h : IsModel kF u E S X ℓ μ τ)
include h

/-- The error of the model for `T - 1`. -/
theorem hsLe_toeplitz : HSLe (toeplitz kF u - 1 - S) (2 * (0.71 * ℓ + μ)) :=
  (((hsLe_sub_compression h.proj h.hsLe_right h.hsLe_left).add h.first.1).congr
    (sub_add_sub_cancel ..)).mono (by linarith [h.first.1.nonneg])

/-- Within the basis, the leak affects the defect only at second order, since a hole has to leave
the basis and come back. -/
theorem hsLe_inside : HSLe (X - E * defect kF u * E) (ℓ ^ 2 + 8 * μ) := by
  have hT {A : Orbital →L[ℂ] Orbital} {a} (hA : HSLe (toeplitz kF u - 1 - A) a) (ha : a ≤ 0.5) :
      ‖1 + A‖ ≤ 1.5 := by
    grw [norm_le_insert (toeplitz kF u), h.norm_toeplitz_le, ← sub_sub, hA.norm_le]
    --> ⊢ 1 + a ≤ 1.5
    linarith
  have hB := h.hsLe_right.contract_left h.proj.norm_le
  --> hB : HSLe (E * ((toeplitz (↑kF) u - 1) * (1 - E))) ℓ
  rw [defect_eq h.toIsKick, ← compression_defect h.proj _ S]
  --> ⊢ HSLe (S + star S + S * star S + X + (E * (toeplitz (↑kF) u - 1) * E - S) * star (1 + E * (toeplitz (↑kF) u - 1) * E) + (1 + S) * star (E * (toeplitz (↑kF) u - 1) * E - S) + E * ((toeplitz (↑kF) u - 1) * (1 - E)) * star (E * ((toeplitz (↑kF) u - 1) * (1 - E)))) (ℓ ^ 2 + 8 * μ)
  refine (((h.second.1.add (h.first.1.mul_right
    ((norm_star _).trans_le (hT (hsLe_sub_compression h.proj h.hsLe_right h.hsLe_left) ?_)))).add
    (h.first.1.star.mul_left (hT h.hsLe_toeplitz ?_))).add (hB.mul_right hB.star.norm_le)).mono ?_
  --> ⊢ 1.42 * ℓ ≤ 0.5
  all_goals linarith [h.small, h.first.1.nonneg]

/-- The error of the model for `1 - T T†`. -/
theorem hsLe_defect (ha : ‖escape kF u‖ ≤ a) :
    HSLe (defect kF u - X) (1.42 * (a * ℓ) + (ℓ ^ 2 + 8 * μ)) := by
  have : HSLe (defect kF u * (1 - E)) (a * ℓ) := h.hsLe_escape.mul_left ((norm_star _).trans_le ha)
  exact ((hsLe_sub_compression h.proj this (hsLe_one_sub_mul h.proj (by rwa [star_defect]))).sub
    h.hsLe_inside).congr (sub_sub_sub_cancel_right ..)

theorem hsLe_defect_one : HSLe (defect kF u - X) (1.42 * (1 * ℓ) + (ℓ ^ 2 + 8 * μ)) :=
  h.hsLe_defect (Real.sqrt_one ▸ opNorm_le_sqrt fun v => by simp [norm_escape_sq h.toIsKick])

/-- The trace of the model gives the number of excited pairs. -/
theorem abs_sub_trace_le (ha : HSLe (toeplitz kF u - 1) a) (hX : TraceNear X t 0) :
    |hsNorm (escape kF u) ^ 2 - t| ≤ ℓ ^ 2 + (7 * τ + μ * (2 * a + μ)) := by
  have hG : IsHS (escape kF u) := h.conjugate.isHS kF
  have hB := (h.hsLe_right.contract_left h.proj.norm_le).star
  --> hB : HSLe (star (E * ((toeplitz (↑kF) u - 1) * (1 - E)))) ℓ
  have hF := (ha.contract_left h.proj.norm_le).contract_right h.proj.norm_le
  --> hF : HSLe (E * (toeplitz (↑kF) u - 1) * E) a
  obtain ⟨size, first⟩ := h.first
  --> size : HSLe (E * (toeplitz (↑kF) u - 1) * E - S) μ
  --> first : TraceNear (E * (toeplitz (↑kF) u - 1) * E - S) 0 τ
  have left := (((h.second.2.add (first.add (traceNear_mul size hF.star))).add
    (first.star.add (traceNear_mul (hF.sub size) size.star))).add (traceNear_self hB.1)).2
  have right := (hX.sub (traceNear_self (hG.mul_right E))).2
  --> right : |(trace (X - star (escape kF u * E) * (escape kF u * E))).re - (t - hsNorm (escape kF u * E) ^ 2)| ≤ 0 + 0
  rw [star_mul, h.proj.2.star_eq, ← mul_assoc, mul_assoc E, ← defect, defect_eq h.toIsKick,
    ← compression_defect h.proj _ S, star_add, star_one, mul_one_add, one_add_mul] at right
  --> right : |(trace (S + star S + S * star S + X + (E * (toeplitz (↑kF) u - 1) * E - S + (E * (toeplitz (↑kF) u - 1) * E - S) * star (E * (toeplitz (↑kF) u - 1) * E)) + (star (E * (toeplitz (↑kF) u - 1) * E - S) + S * star (E * (toeplitz (↑kF) u - 1) * E - S)) + E * ((toeplitz (↑kF) u - 1) * (1 - E)) * star (E * ((toeplitz (↑kF) u - 1) * (1 - E))))).re - (t - hsNorm (escape kF u * E) ^ 2)| ≤ 0 + 0
  rw [sub_sub_cancel, star_star, eq_of_abs_sub_nonpos (right.trans_eq (add_zero 0))] at left
  --> left : |t - hsNorm (escape kF u * E) ^ 2 - (0 + (0 + 0) + (0 + 0) + hsNorm (star (E * ((toeplitz (↑kF) u - 1) * (1 - E)))) ^ 2)| ≤ 5 * τ + (τ + μ * a) + (τ + (a + μ) * μ) + 0
  have both {A : Orbital →L[ℂ] Orbital} (hA : HSLe A ℓ) := And.intro (sq_nonneg (hsNorm A)) hA.sq_le
  --> both : ∀ {A : Orbital →L[ℂ] Orbital}, HSLe A ℓ → 0 ≤ hsNorm A ^ 2 ∧ hsNorm A ^ 2 ≤ ℓ ^ 2
  rw [hG.hsNorm_sq_eq_add h.proj]
  --> ⊢ |hsNorm (escape kF u * E) ^ 2 + hsNorm (escape kF u * (1 - E)) ^ 2 - t| ≤ ℓ ^ 2 + (7 * τ + μ * (2 * a + μ))
  refine abs_le.2 ⟨?_, ?_⟩ <;> linarith only [abs_le.1 left, both hB, both h.hsLe_escape]

end IsModel

/-! ### The inverse and the local field -/

namespace DefectLe

variable (h : DefectLe kF u θ)
include h

theorem gap_pos : 0 < 1 - θ := by linarith [h.le]

theorem norm_defect_le : ‖defect kF u‖ ≤ 0.3 := norm_defect.trans_le (h.norm_escape_le.trans h.le)

/-- A defect below 1 bounds the inverse. -/
theorem norm_inverse_sq_le : ‖seaInverse kF u‖ ^ 2 ≤ (1 - θ)⁻¹ := by
  rw [← norm_star, ← Real.le_sqrt (norm_nonneg _) (inv_pos.2 h.gap_pos).le]
  --> ⊢ ‖star (seaInverse (↑kF) u)‖ ≤ √(1 - θ)⁻¹
  refine opNorm_le_sqrt fun v => (le_inv_mul_iff₀ h.gap_pos).2 ?_
  --> v : Orbital  ⊢ (1 - θ) * ‖(star (seaInverse (↑kF) u)) v‖ ^ 2 ≤ ‖v‖ ^ 2
  have := norm_apply_sq_le h.norm_escape_le (star (seaInverse kF u) v)
  --> this : ‖(escape kF u) ((star (seaInverse (↑kF) u)) v)‖ ^ 2 ≤ θ * ‖(star (seaInverse (↑kF) u)) v‖ ^ 2
  rw [norm_escape_sq h.toIsKick, ← mul_apply_eq_comp, ← star_mul, h.inverse_mul, star_one,
    one_apply_eq_self] at this
  --> this : ‖(star (seaInverse (↑kF) u)) v‖ ^ 2 - ‖v‖ ^ 2 ≤ θ * ‖(star (seaInverse (↑kF) u)) v‖ ^ 2
  linarith

theorem inv_le : (1 - θ)⁻¹ ≤ 1.2 ^ 2 := inv_le_of_inv_le₀ (by norm_num) (by linarith [h.le])

theorem norm_seaInverse : ‖seaInverse kF u‖ ≤ 1.2 :=
  le_of_sq_le_sq (h.norm_inverse_sq_le.trans h.inv_le) (by norm_num)

/-- A defect below 1 bounds the amplitude. -/
theorem norm_amplitude : ‖amplitude kF u‖ ≤ √(θ / (1 - θ)) := opNorm_le_sqrt fun v => by
  --> ⊢ ‖(amplitude (↑kF) u) v‖ ^ 2 ≤ θ / (1 - θ) * ‖v‖ ^ 2
  have := h.norm_toeplitz_apply_sq kF (seaInverse kF u v)
  --> this : ‖(toeplitz (↑kF) u) ((seaInverse (↑kF) u) v)‖ ^ 2 = ‖(seaInverse (↑kF) u) v‖ ^ 2 - ‖(excitation (↑kF) u) ((seaInverse (↑kF) u) v)‖ ^ 2
  rw [toeplitz_seaInverse h.1, ← amplitude_apply] at this
  --> this : ‖v‖ ^ 2 = ‖(seaInverse (↑kF) u) v‖ ^ 2 - ‖(amplitude (↑kF) u) v‖ ^ 2
  linear_combination this + norm_apply_sq_le h.norm_inverse_sq_le v +
    ‖v‖ ^ 2 * inv_mul_cancel₀ h.gap_pos.ne'

theorem norm_amplitude_le_one : ‖amplitude kF u‖ ≤ 1 :=
  h.norm_amplitude.trans (Real.sqrt_le_one.2 ((div_le_one h.gap_pos).2 (by linarith [h.le])))

/-- The amplitude is near the local field `L (u - 1)`, for a real-linear `L`. -/
theorem isLocal {L : ℂ →L[ℝ] ℂ} {m n w : ℝ} (hL : ‖L‖ ≤ m)
    (hS : HSLe (toeplitz kF u - 1 - S) (2 * δ))
    (hr : HSLe (star (amplitude kF u) * amplitude kF u) r) (ha : hsNorm (amplitude kF u) ^ 2 ≤ a)
    (hf : NormLe volume (fun x => transitionDensity kF u x - f x) ε)
    (hρ : ∀ x, ρ x = f x - (fermiKernel kF 0 * L (u x - 1) - L (seaDiag kF S x)) / 2)
    (hn : NormLe volume (fun x => L (u x - 1)) n) (hw : w ≤ (∫ x, conj (L (u x - 1)) * ρ x).re)
    (ht : t = ε + m * (δ * √(fermiKernel 1 0))) :
    IsLocal kF u (fun x => L (u x - 1)) ρ √(θ / (1 - θ)) r √(a - 2 * (w - n * t)) n t := by
  have hζ : MemLp (fun x => L (u x - 1)) ⊤ := L.comp_memLp' h.memLp_sub_one
  have hi := L.integrable_comp h.integrable
  --> hi : Integrable (fun a => L (u a - 1)) volume
  have diag := h.hasDiag_amplitude.sub (hasDiag_local_field hζ 2⁻¹)
  --> diag : HasDiag (↑kF) (amplitude (↑kF) u - 2⁻¹ • excitation ↑kF fun x => L (u x - 1)) fun t => transitionDensity (↑kF) u t - 2⁻¹ * (↑(fermiKernel (↑kF) 0) * L (u t - 1) - seaDiag kF (mulOp fun x => L (u x - 1)) t)
  suffices close : NormLe volume _ t from ⟨h.1, h.norm_amplitude, hr, hζ, hi, hn,
    hsLe_sub_excitation ((h.isHS kF).mul_right _) ha hζ hi hn diag close hw, _, diag, close⟩
  --> ⊢ NormLe volume (fun x => transitionDensity (↑kF) u x - 2⁻¹ * (↑(fermiKernel (↑kF) 0) * L (u x - 1) - seaDiag kF (mulOp fun x => L (u x - 1)) x) - ρ x) t
  have := normLe_comp hL
    ((hasDiag_seaDiag (kF := kF) _).normLe_larger (hS.contract_left norm_fermiProj_le))
  --> this : NormLe volume (fun x => L (seaDiag kF (toeplitz (↑kF) u - 1 - S) x)) (m * (2 * δ * √(fermiKernel 1 0)))
  refine ((hf.add (this.const_mul (c := 2⁻¹) (b := 2⁻¹) (by simp))).mono (by linarith)).congr
    fun x => ?_
  --> x : Space
  --> ⊢ transitionDensity (↑kF) u x - f x + 2⁻¹ * L (seaDiag kF (toeplitz (↑kF) u - 1 - S) x) = …
  rw [seaDiag, sub_apply, inner_sub_right,
    inner_toeplitz_sub_one h.toIsKick (fermiProj_fermiVec ..) (fermiProj_fermiVec ..), map_sub,
    ← seaDiag, ← seaDiag, hρ, seaDiag_mulOp_comp L h.memLp_sub_one]
  --> ⊢ transitionDensity (↑kF) u x - f x + 2⁻¹ * (L (seaDiag kF (mulOp fun x => u x - 1) x) - L (seaDiag kF S x)) = transitionDensity (↑kF) u x - 2⁻¹ * (… - L (seaDiag kF (mulOp fun x => u x - 1) x)) - (f x - (↑(fermiKernel (↑kF) 0) * L (u x - 1) - L (seaDiag kF S x)) / 2)
  ring

end DefectLe

end Jellium.TwoSided.Sea

end Jellium.Upper.TwoSided.Sea.Model

section Jellium.Upper.TwoSided.Sea.Resolve

/-!
# Approximate modes resolve a kick

If `T γ = λ conj γ`, then `conj γ` is an eigenvector of the defect `1 - T T†`, with the eigenvalue
`1 - λ²`. Given a few approximate solutions, we bound the rest of the amplitude by the rest of the
defect.

Throughout, `ξ` bounds the residuals of the modes, and `θ` the norm of the defect. The decimal
constants come from `θ ≤ 0.3` and `5 / 6 ≤ |λ|`, by which `‖T⁻¹‖` and `1 / |λ|` are at most `1.2`.

## Main results

* `AreModes.resolves`: the amplitude of the kick is nearly a sum over the modes.
* `AreModes.normLe_transition`: its diagonal, with an error of third order in the rest.
* `AreModes.norm_rest_le` and `AreModes.norm_rest_freeHole_le`: the size of that rest.
* `AreModes.exists_log`: the determinant, with an error of second order in the rest.
* `AreModes.norm_surplus_sq_le`: how little the inverse kick changes a particle outside the sea.
-/

open MeasureTheory Finset Jellium.Kick Jellium.Dipoles Jellium.Math
open scoped Shortcuts ComplexConjugate ComplexInnerProductSpace

namespace Jellium.TwoSided.Sea

variable {kF : Fermi} {u : Space → ℂ} {B S X : Orbital →L[ℂ] Orbital} {ξ θ a r t δ ε σ : ℝ}
  {N n j : ℕ} {γ φ : ℕ → Orbital} {l : ℕ → ℝ} {v w : Orbital}

/-- The modes' part of `1 - T T†`. -/
noncomputable def modeDefect (N : ℕ) (γ : ℕ → Orbital) (l : ℕ → ℝ) : Orbital →L[ℂ] Orbital :=
  onModes N γ fun j => ((1 - l j ^ 2 : ℝ) : ℂ) • bar (γ j)

/-- The modes' part of `T⁻¹ - T†`. -/
noncomputable def modeShift (N : ℕ) (γ : ℕ → Orbital) (l : ℕ → ℝ) : Orbital →L[ℂ] Orbital :=
  onModes N γ fun j => ((1 / l j - l j : ℝ) : ℂ) • γ j

/-- How far a mode is from solving its equation. -/
noncomputable def modeMiss (kF : Fermi) (u : Space → ℂ) (γ : ℕ → Orbital) (l : ℕ → ℝ) (j : ℕ) : ℝ :=
  ‖toeplitz kF u (γ j) - (l j : ℂ) • bar (γ j)‖

/-- A bound on the trace of `(1 - T T†)² / (T T†)ᵖ`, if the modes leave `a` of the defect. -/
noncomputable def modeMoment (ξ θ a : ℝ) (N : ℕ) (l : ℕ → ℝ) (p : ℕ) : ℝ :=
  (√(∑ j ∈ range N, ((1 - l j ^ 2) / l j ^ p) ^ 2) + 3.5 * ξ) ^ 2 + a ^ 2 / (1 - θ) ^ p

/-- The first `N` holes satisfy `T γ = l conj γ`, within `ξ`. -/
structure AreModes (kF : Fermi) (u : Space → ℂ) (ξ : ℝ) (N : ℕ) (γ : ℕ → Orbital) (l : ℕ → ℝ) : Prop
    extends IsKick u where
  orthonormal : OrthonormalOn (range N) γ
  hole (j : ℕ) : fermiProj kF (γ j) = γ j
  value : ∀ j ∈ range N, 5 / 6 ≤ |l j| ∧ |l j| < 1
  /-- `ξ` bounds the root of the sum of the squared residuals. -/
  miss : RssLe (range N) (modeMiss kF u γ l) ξ
  small : ξ ≤ 0.01

/-- The triangle inequality for the norm `√(‖B v‖² + ξ ‖v‖²)`. -/
theorem graph_norm_add_le (hξ : 0 ≤ ξ) (ha : 0 ≤ a) (hr : 0 ≤ r)
    (hv : ‖B v‖ ^ 2 + ξ * ‖v‖ ^ 2 ≤ a ^ 2) (hw : ‖B w‖ ^ 2 + ξ * ‖w‖ ^ 2 ≤ r ^ 2) :
    ‖B (v + w)‖ ^ 2 + ξ * ‖v + w‖ ^ 2 ≤ (a + r) ^ 2 := by
  have cross : ‖B v‖ * ‖B w‖ + ξ * (‖v‖ * ‖w‖) ≤ a * r := by
    refine le_of_sq_le_sq ?_ (mul_nonneg ha hr)
    --> ⊢ (‖B v‖ * ‖B w‖ + ξ * (‖v‖ * ‖w‖)) ^ 2 ≤ (a * r) ^ 2
    grw [mul_pow, ← hv, ← hw]
    --> ⊢ (‖B v‖ * ‖B w‖ + ξ * (‖v‖ * ‖w‖)) ^ 2 ≤ (‖B v‖ ^ 2 + ξ * ‖v‖ ^ 2) * (‖B w‖ ^ 2 + ξ * ‖w‖ ^ 2)
    linear_combination ξ * sq_nonneg (‖B v‖ * ‖w‖ - ‖B w‖ * ‖v‖)
  grw [B.map_add, norm_add_le, norm_add_le]
  --> ⊢ (‖B v‖ + ‖B w‖) ^ 2 + ξ * (‖v‖ + ‖w‖) ^ 2 ≤ (a + r) ^ 2
  linarith

theorem re_inner_sub_modeDefect (v : Orbital) :
    (⟪v, (X - modeDefect N γ l) v⟫).re =
      (⟪v, X v⟫).re - ∑ j ∈ range N, (1 - l j ^ 2) * ‖⟪bar (γ j), v⟫‖ ^ 2 := by
  rw [sub_apply, inner_sub_right, Complex.sub_re, modeDefect, re_inner_dyads]

theorem star_modeDefect : star (modeDefect N γ l) = modeDefect N γ l := by
  simp only [modeDefect, dyads, ← smul_ketBra, star_sum, star_smul, star_ketBra, Complex.star_def,
    Complex.conj_ofReal]

theorem takes_mode : Takes (toeplitz kF u) (γ j) (bar (γ j)) (l j) (modeMiss kF u γ l j) := le_rfl

/-- `T` is symmetric, so its adjoint takes the conjugate of a mode back to that mode. -/
theorem takes_bar (hu : IsKick u) :
    Takes (star (toeplitz kF u)) (bar (γ j)) (γ j) (l j) (modeMiss kF u γ l j) := by
  refine (congrArg norm (ext_inner_right ℂ fun v => ?_)).trans_le (norm_bar _).le
  --> v : Orbital
  --> ⊢ ⟪(star (toeplitz (↑kF) u)) (bar (γ j)) - ↑(l j) • γ j, v⟫ = ⟪bar ((toeplitz (↑kF) u) (γ j) - ↑(l j) • bar (γ j)), v⟫
  rw [← pairing_eq_inner, sub_pairing, smul_pairing, pairing_toeplitz _ _ hu.memLp,
    pairing_eq_inner, pairing_eq_inner, bar_bar, inner_sub_left, inner_smul_left,
    Complex.conj_ofReal, ← inner_star_apply, star_star]

namespace AreModes

variable (h : AreModes kF u ξ N γ l)
include h

theorem nonneg : 0 ≤ ξ := h.miss.nonneg

theorem mono (hn : n ≤ N) : AreModes kF u ξ n γ l :=
  have sub := range_mono hn
  ⟨h.1, h.orthonormal.mono sub, h.hole, fun j hj => h.value j (sub hj), h.miss.subset sub, h.small⟩

theorem rssLe (ha : 0 ≤ a) (hφ : ∀ j ∈ range N, ‖φ j‖ ≤ a * modeMiss kF u γ l j) :
    RssLe (range N) (‖φ ·‖) (a * ξ) :=
  ⟨(h.miss.const_mul a ha).le.trans' (by gcongr with j hj; /-> j : ℕ;  hj : j ∈ range N  ⊢ ‖φ j‖ ≤ a * modeMiss kF u γ l j -/ exact hφ j hj)⟩

theorem isStarProjection : IsStarProjection (modeProj N γ) := h.orthonormal.bar.isStarProjection

theorem hole_bar (j : ℕ) : fermiProj kF (bar (γ j)) = bar (γ j) := by rw [← bar_fermiProj, h.hole]

theorem hole_modeProj (v : Orbital) : fermiProj kF (modeProj N γ v) = modeProj N γ v := by
  rw [← mul_apply_eq_comp, modeProj, mul_dyads]
  --> ⊢ (dyads (range N) (fun i => (fermiProj ↑kF) (bar (γ i))) fun j => bar (γ j)) v = (onModes N γ fun j => bar (γ j)) v
  simp only [h.hole_bar]

theorem onModes_sum (c : ℕ → ℂ) (φ : ℕ → Orbital) :
    onModes N γ φ (∑ j ∈ range N, c j • bar (γ j)) = ∑ j ∈ range N, c j • φ j :=
  (dyads_apply _).trans (sum_congr rfl fun j hj => by rw [h.orthonormal.bar.inner_sum c hj])

theorem ne_zero (hj : j ∈ range N) : l j ≠ 0 := abs_pos.1 (by linarith [h.value j hj])

theorem norm_inv_smul_le (hj : j ∈ range N) (hv : ‖v‖ ≤ a) : ‖(l j : ℂ)⁻¹ • v‖ ≤ 1.2 * a := by
  grw [norm_smul, norm_inv, Complex.norm_real, Real.norm_eq_abs, ← (h.value j hj).1, hv]
  --> ⊢ (5 / 6)⁻¹ * a ≤ 1.2 * a
  norm_num

/-- The particles are nearly outside the sea. -/
theorem norm_spill (hj : j ∈ range N) : ‖fermiProj kF (modeParticle u γ l j)‖ ≤ 1.2 * ξ := by
  rw [modeParticle, map_sub, map_smul, ← toeplitz_hole (h.hole j), h.hole_bar,
    ← inv_smul_smul₀ (Complex.ofReal_ne_zero.2 (h.ne_zero hj)) (bar _), ← smul_sub]
  --> ⊢ ‖(↑(l j))⁻¹ • ((toeplitz (↑kF) u) (γ j) - ↑(l j) • bar (γ j))‖ ≤ 1.2 * ξ
  exact h.norm_inv_smul_le hj (h.miss.single hj)

/-- A hole that is no larger than the kick makes a particle as local as the kick. -/
theorem exists_lift (hj : j ∈ range N) (hu : ∀ x, ‖u x - 1‖ ≤ a) :
    ∃ p, fermiProj kF p = p ∧ ‖p‖ ≤ 1.2 * (a + ξ) ∧
      modeParticle u γ l j + p = (l j : ℂ)⁻¹ • mulOp (u · - 1) (γ j) := by
  refine ⟨_, ?_, (norm_sub_le_of_le
    (norm_fermiProj_apply_le (kF := kF) (h.norm_inv_smul_le hj
      (norm_mulOp_apply_le h.memLp_sub_one hu (h.orthonormal.norm_eq hj).le)))
    (h.norm_spill hj)).trans_eq (by ring), ?_⟩
  --> ⊢ (fermiProj ↑kF) ((fermiProj ↑kF) ((↑(l j))⁻¹ • (mulOp fun x => u x - 1) (γ j)) - (fermiProj ↑kF) (modeParticle u γ l j)) = (fermiProj ↑kF) ((↑(l j))⁻¹ • (mulOp fun x => u x - 1) (γ j)) - (fermiProj ↑kF) (modeParticle u γ l j)
  · rw [map_sub, fermiProj_fermiProj, fermiProj_fermiProj]
  --> ⊢ modeParticle u γ l j + ((fermiProj ↑kF) ((↑(l j))⁻¹ • (mulOp fun x => u x - 1) (γ j)) - (fermiProj ↑kF) (modeParticle u γ l j)) = …
  · simp only [modeParticle, mulOp_sub_one h.memLp, smul_sub, map_sub, map_smul, h.hole, h.hole_bar]
    --> ⊢ (↑(l j))⁻¹ • (mulOp u) (γ j) - bar (γ j) + ((↑(l j))⁻¹ • (fermiProj ↑kF) ((mulOp u) (γ j)) - (↑(l j))⁻¹ • γ j - ((↑(l j))⁻¹ • (fermiProj ↑kF) ((mulOp u) (γ j)) - bar (γ j))) = (↑(l j))⁻¹ • (mulOp u) (γ j) - (↑(l j))⁻¹ • γ j
    abel

/-! ### Functions of `T`, on the modes -/

/-- If we know an operator on each conjugate mode, then we know it on their span. -/
theorem hsLe_onModes (ha : 0 ≤ a)
    (hB : ∀ j ∈ range N, ‖B (bar (γ j)) - φ j‖ ≤ a * modeMiss kF u γ l j) :
    HSLe (B * modeProj N γ - onModes N γ φ) (a * ξ) := by
  rw [modeProj, mul_dyads, dyads_sub]
  --> ⊢ HSLe (dyads (range N) (fun i => B (bar (γ i)) - φ i) fun j => bar (γ j)) (a * ξ)
  exact (h.orthonormal.bar.hsLe _).mono (h.rssLe ha hB).le

/-- A conjugate mode is nearly an eigenvector of `T T†`. -/
theorem takes_both (hj : j ∈ range N) :
    Takes (toeplitz kF u * star (toeplitz kF u))
      (bar (γ j)) (bar (γ j)) (l j ^ 2) (2 * modeMiss kF u γ l j) :=
  ((takes_bar h.1).comp (takes_mode (l := l)) h.norm_toeplitz_le (h.value j hj).2.le).mono rfl
    (sq _).symm (by linarith)

/-- On the span of the conjugate modes, the defect is nearly `modeDefect`. -/
theorem hsLe_modeDefect : HSLe (defect kF u * modeProj N γ - modeDefect N γ l) (2 * ξ) :=
  h.hsLe_onModes zero_le_two fun _ hj =>
    (Takes.one.sub (h.takes_both hj)).mono (defect_eq h.1).symm rfl (zero_add _).le

theorem modeDefect_mul : modeDefect N γ l * modeProj N γ = modeDefect N γ l := by
  rw [modeDefect, modeProj, h.orthonormal.bar.dyads_mul]

theorem hsLe_modeProj_mul : HSLe (modeProj N γ * (defect kF u - modeDefect N γ l)) (2 * ξ) := by
  have := h.hsLe_modeDefect.star
  --> this : HSLe (star (defect kF u * modeProj N γ - modeDefect N γ l)) (2 * ξ)
  rwa [← h.modeDefect_mul, ← sub_mul, star_mul, star_sub, star_defect, star_modeDefect,
    h.isStarProjection.2.star_eq] at this

theorem rest_mul_rest :
    (defect kF u - modeDefect N γ l) * (1 - modeProj N γ) = defect kF u * (1 - modeProj N γ) := by
  rw [sub_mul, sub_eq_self, mul_one_sub, h.modeDefect_mul, sub_self]

theorem norm_rest_apply (v : Orbital) : ‖(1 - modeProj N γ) v‖ ≤ ‖v‖ := by
  rw [sub_apply, one_apply_eq_self, modeProj]
  --> ⊢ ‖v - (onModes N γ fun j => bar (γ j)) v‖ ≤ ‖v‖
  exact h.orthonormal.bar.norm_rest_le v

/-- The norm of the defect times an operator `B` that acts like the inverse kick to the power `p`.
We know it on each mode, and use the norm of `B` only for the rest. -/
theorem hsLe_moment {c : ℕ → ℝ} {p : ℕ} (ha : HSLe (defect kF u - modeDefect N γ l) a)
    (hB : ‖B‖ ^ 2 ≤ (1 - θ)⁻¹ ^ p) (hφ : OrthonormalOn (range N) φ)
    (hc : ∀ j, l j ≠ 0 → c j = (1 - l j ^ 2) / l j ^ p)
    (close : HSLe (B * defect kF u * modeProj N γ - onModes N γ fun j => (c j : ℂ) • φ j)
      (3.5 * ξ)) :
    HSLe (B * defect kF u) √(modeMoment ξ θ a N l p) := by
  have rest := (ha.contract_right h.isStarProjection.one_sub.norm_le).mul_left (le_refl ‖B‖)
  --> rest : HSLe (B * ((defect kF u - modeDefect N γ l) * (1 - modeProj N γ))) (‖B‖ * a)
  rw [h.rest_mul_rest, ← mul_assoc] at rest
  --> rest : HSLe (B * defect kF u * (1 - modeProj N γ)) (‖B‖ * a)
  refine (hsLe_of_split h.isStarProjection
    (((h.orthonormal.bar.hsLe _).add close).congr (add_sub_cancel ..)) rest).mono ?_
  --> ⊢ √((√(∑ i ∈ range N, ‖↑(c i) • φ i‖ ^ 2) + 3.5 * ξ) ^ 2 + (‖B‖ * a) ^ 2) ≤ √(modeMoment ξ θ a N l p)
  grw [mul_pow, hB, inv_pow, inv_mul_eq_div, modeMoment,
    sum_congr rfl fun j hj => by
      --> j : ℕ;  hj : j ∈ range N  ⊢ ‖↑(c j) • φ j‖ ^ 2 = ?m.363 j
      rw [norm_smul, hφ.norm_eq hj, mul_one, Complex.norm_real, Real.norm_eq_abs, sq_abs,
        hc j (h.ne_zero hj)]]

/-- Dividing `T T†` by its part on the modes leaves the rest of the defect. -/
theorem exists_quotient :
    ∃ Y, IsSlight Y ξ (ξ * √N) ∧
      ‖seaDet kF u‖ ^ 2 =
        ‖fredholmDet (1 + (Y - (defect kF u - modeDefect N γ l)))‖ * ∏ j ∈ range N, l j ^ 2 := by
  obtain ⟨O, hT⟩ := And.intro h.orthonormal.bar (h.hasDet kF)
  -- On the modes, `1 + G` nearly inverts `T T†`, and its determinant is explicit.
  --> O : OrthonormalOn (range N) fun i => bar (γ i);  hT : HasDet (toeplitz (↑kF) u)
  have det := O.fredholmDet_eq fun j => ((1 / l j ^ 2 - 1 : ℝ) : ℂ)
  --> det : fredholmDet (1 + dyads (range N) (fun i => ↑(1 / l i ^ 2 - 1) • bar (γ i)) fun i => bar (γ i)) = ∏ i ∈ range N, (1 + ↑(1 / l i ^ 2 - 1))
  set G := onModes N γ fun j => ((1 / l j ^ 2 - 1 : ℝ) : ℂ) • bar (γ j) with hG
  have fixed : G * modeProj N γ = G := by rw [hG, modeProj, O.dyads_mul]
  have size : HSLe (toeplitz kF u * star (toeplitz kF u) * G - modeDefect N γ l) (1 * ξ) := by
    rw [← fixed, ← mul_assoc]
    --> ⊢ HSLe (toeplitz (↑kF) u * star (toeplitz (↑kF) u) * G * modeProj N γ - modeDefect N γ l) (1 * ξ)
    refine h.hsLe_onModes zero_le_one fun j hj => (Takes.comp (ε := 0) (a := 1 / 2)
      (norm_sub_eq_zero_iff.2 (O.dyads_self hj)).le (h.takes_both hj) le_rfl ?_).mono rfl
      (by field [h.ne_zero hj]) (by linarith)
    --> j : ℕ;  hj : j ∈ range N  ⊢ |1 / l j ^ 2 - 1| ≤ 1 / 2
    obtain ⟨low, high⟩ := h.value j hj
    --> low : 5 / 6 ≤ |l j|;  high : |l j| < 1
    rw [← sq_abs, abs_le]
    --> ⊢ -(1 / 2) ≤ 1 / |l j| ^ 2 - 1 ∧ 1 / |l j| ^ 2 - 1 ≤ 1 / 2
    exact ⟨by grw [high]; norm_num, by grw [← low]; /-> ⊢ 1 / (5 / 6) ^ 2 - 1 ≤ 1 / 2 -/ norm_num⟩
  rw [one_mul] at size
  -- The rank of the error is at most `N`, which bounds its trace.
  --> size : HSLe (toeplitz (↑kF) u * star (toeplitz (↑kF) u) * G - modeDefect N γ l) ξ
  have trace := traceNear_mul size (B := modeProj N γ) (r := √N)
    (by simpa +contextual [O.norm_eq, modeProj] using O.hsLe (bar <| γ ·))
  --> trace : TraceNear ((toeplitz (↑kF) u * star (toeplitz (↑kF) u) * G - modeDefect N γ l) * modeProj N γ) 0 (ξ * √↑N)
  rw [sub_mul, mul_assoc, fixed, h.modeDefect_mul] at trace
  --> trace : TraceNear (toeplitz (↑kF) u * star (toeplitz (↑kF) u) * G - modeDefect N γ l) 0 (ξ * √↑N)
  refine ⟨_, ⟨size, trace⟩, ?_⟩
  --> ⊢ ‖seaDet (↑kF) u‖ ^ 2 = ‖fredholmDet (1 + (toeplitz (↑kF) u * star (toeplitz (↑kF) u) * G - modeDefect N γ l - (defect kF u - modeDefect N γ l)))‖ * ∏ j ∈ range N, l j ^ 2
  rw [sub_sub_sub_cancel_right, defect_eq h.1, add_sub, add_sub_sub_cancel, add_comm, ← mul_one_add,
    (hT.mul hT.star).fredholmDet_mul (HasDet.one.add traceNear_dyads.1), hT.fredholmDet_mul hT.star,
    hT.fredholmDet_star, ← h.seaDet_eq, det, norm_mul, norm_prod, mul_assoc, ← prod_mul_distrib,
    prod_eq_one fun j hj => by simp [h.ne_zero hj]]
  --> ⊢ ‖seaDet (↑kF) u‖ ^ 2 = ‖seaDet (↑kF) u * (starRingEnd ℂ) (seaDet (↑kF) u)‖ * 1
  simp [sq]

variable (m : DefectLe kF u θ)
include m

/-- The logarithm of the overlap: exact in the modes, and of first order in the rest. -/
theorem exists_log (ht : |hsNorm (escape kF u) ^ 2 - t| ≤ ε)
    (ha : HSLe (defect kF u - modeDefect N γ l) a) :
    ∃ L, ‖seaDet kF u‖ = Real.exp L ∧
      |L - (∑ j ∈ range N, (Real.log (l j ^ 2) + (1 - l j ^ 2)) - t) / 2| ≤
        (ε + ξ * √N + 0.75 * (ξ + a) ^ 2) / 2 := by
  obtain ⟨Y, ⟨size, first⟩, det⟩ := h.exists_quotient
  --> Y : Orbital →L[ℂ] Orbital
  --> det : ‖seaDet (↑kF) u‖ ^ 2 = ‖fredholmDet (1 + (Y - (defect kF u - modeDefect N γ l)))‖ * ∏ j ∈ range N, l j ^ 2
  --> size : HSLe Y ξ;  first : TraceNear Y 0 (ξ * √↑N)
  obtain ⟨hM, close⟩ := first.sub (B := defect kF u - modeDefect N γ l)
    ((traceNear_self (A := escape kF u) (h.conjugate.isHS kF)).sub traceNear_dyads)
  -- The logarithm of the remaining determinant is a trace, up to a term of second order.
  --> hM : IsTraceClass (Y - (defect kF u - modeDefect N γ l))
  --> close : |(trace (Y - (defect kF u - modeDefect N γ l))).re - (0 - (hsNorm (escape kF u) ^ 2 - ∑ i ∈ range N, ⟪bar (γ i), ↑(1 - l i ^ 2) • bar (γ i)⟫.re))| ≤ ξ * √↑N + (0 + 0)
  obtain ⟨δ, e, hδ, -⟩ := hM.exists_log_fredholmDet (θ := 1 / 3) (by
    --> ⊢ ‖Y - (defect kF u - modeDefect N γ l)‖ ≤ 1 / 3
    grw [← sub_add_sub_cancel (defect kF u) (defect kF u * modeProj N γ), ← mul_one_sub,
      norm_sub_le, norm_add_le,
      norm_mul_le_of_le m.norm_defect_le h.isStarProjection.one_sub.norm_le]
    --> ⊢ ‖Y‖ + (0.3 * 1 + ‖defect kF u * modeProj N γ - modeDefect N γ l‖) ≤ 1 / 3
    linarith [size.norm_le, h.hsLe_modeDefect.norm_le, h.small]) (by norm_num)
  --> δ : ℂ
  --> e : fredholmDet (1 + (Y - (defect kF u - modeDefect N γ l))) = Complex.exp (trace (Y - (defect kF u - modeDefect N γ l)) - δ)
  --> hδ : ‖δ‖ ≤ hsNorm (Y - (defect kF u - modeDefect N γ l)) ^ 2 / (2 * (1 - 1 / 3))
  grw [(size.sub ha).sq_le, ← Complex.abs_re_le_norm] at hδ
  --> hδ : |δ.re| ≤ (ξ + a) ^ 2 / (2 * (1 - 1 / 3))
  rw [e, Complex.norm_exp, ← prod_congr rfl fun j hj => Real.exp_log (sq_pos_iff.2 (h.ne_zero hj)),
    ← Real.exp_sum, ← Real.exp_add] at det
  --> det : ‖seaDet (↑kF) u‖ ^ 2 = Real.exp ((trace … - δ).re + ∑ x ∈ range N, Real.log (l x ^ 2))
  refine ⟨_, (Real.sqrt_sq (norm_nonneg _)).symm.trans (det ▸ (Real.exp_half _).symm), ?_⟩
  --> ⊢ |((trace (Y - (defect kF u - modeDefect N γ l)) - δ).re + ∑ x ∈ range N, Real.log (l x ^ 2)) / 2 - …| ≤ …
  rw [sum_congr rfl fun j hj => by
    --> j : ℕ;  hj : j ∈ range N  ⊢ ⟪bar (γ j), ↑(1 - l j ^ 2) • bar (γ j)⟫.re = ?m.705 j
    rw [inner_smul_right, h.orthonormal.bar j hj j hj, ite_eq_left rfl, mul_one,
      Complex.ofReal_re]] at close
  --> close : |… - (0 - (hsNorm (escape kF u) ^ 2 - ∑ j ∈ range N, (1 - l j ^ 2)))| ≤ ξ * √↑N + (0 + 0)
  rw [Complex.sub_re, sum_add_distrib]
  --> ⊢ |((trace …).re - δ.re + ∑ x ∈ range N, Real.log (l x ^ 2)) / 2 - (∑ x ∈ range N, Real.log (l x ^ 2) + ∑ x ∈ range N, (1 - l x ^ 2) - t) / 2| ≤ …
  norm_num only at hδ
  --> hδ : |δ.re| ≤ (ξ + a) ^ 2 / (4 / 3)
  refine abs_le.2 ⟨?_, ?_⟩ <;> linarith only [abs_le.1 close, abs_le.1 hδ, abs_le.1 ht]

theorem takes_inverse (hj : j ∈ range N) :
    Takes (seaInverse kF u) (bar (γ j)) (γ j) (1 / l j) (1.44 * modeMiss kF u γ l j) :=
  (takes_mode.inverse m.inverse_mul m.norm_seaInverse (by norm_num) (h.value j hj).1).trans_eq
    (by ring)

theorem hsLe_modeShift :
    HSLe (seaInverse kF u * defect kF u * modeProj N γ - modeShift N γ l) (2.44 * ξ) :=
  h.hsLe_onModes (by norm_num) fun j hj =>
    ((h.takes_inverse m hj).sub (takes_bar (l := l) h.1)).mono (inverse_mul_defect m.1).symm rfl
      (by linarith)

/-- A mode with the singular value `λ` is excited with the squared amplitude `1 / λ² - 1`, relative
to the sea. -/
theorem hsLe_strengths :
    HSLe (star (amplitude kF u) * amplitude kF u * modeProj N γ -
      onModes N γ fun j => ((1 / l j ^ 2 - 1 : ℝ) : ℂ) • bar (γ j)) (3.5 * ξ) := by
  have size := (norm_star _).trans_le m.norm_seaInverse
  --> size : ‖star (seaInverse (↑kF) u)‖ ≤ 1.2
  have e : star (seaInverse kF u) * star (toeplitz kF u) = 1 := by
    rw [← star_mul, m.mul_inverse, star_one]
  refine h.hsLe_onModes (by norm_num) fun j hj => (((h.takes_inverse m hj).comp (a := 1 / (5 / 6))
    ((takes_bar h.1).inverse e size (by norm_num) (h.value j hj).1) size ?_).sub .one).mono ?_
    (by ring) (by linarith [show 0 ≤ modeMiss kF u γ l j from norm_nonneg _])
  --> j : ℕ;  hj : j ∈ range N  ⊢ |1 / l j| ≤ 1 / (5 / 6)
  · grw [abs_one_div, ← (h.value j hj).1]
  --> j : ℕ;  hj : j ∈ range N
  --> ⊢ star (seaInverse (↑kF) u) * seaInverse (↑kF) u - 1 = star (amplitude (↑kF) u) * amplitude (↑kF) u
  · rw [star_amplitude_mul m.1, inverse_mul_defect m.1, mul_sub, e]

/-- The amplitude takes a conjugate mode nearly to its particle `u γ / λ - conj γ`. -/
theorem norm_particle_sub_le (hj : j ∈ range N) :
    ‖amplitude kF u (bar (γ j)) - modeParticle u γ l j‖ ≤ 1.44 * modeMiss kF u γ l j := by
  have := norm_kick_le h.1 (h.takes_inverse m hj)
  --> this : ‖(mulOp u) ((seaInverse (↑kF) u) (bar (γ j)) - ↑(1 / l j) • γ j)‖ ≤ 1.44 * modeMiss kF u γ l j
  rwa [map_sub, map_smul, mulOp_seaInverse m.1 (h.hole_bar j), one_div, Complex.ofReal_inv,
    add_comm, ← sub_sub_eq_add_sub] at this

theorem norm_particles :
    ‖amplitude kF u * modeProj N γ - onModes N γ (modeParticle u γ l)‖ ≤ 1.44 * ξ :=
  (h.hsLe_onModes (by norm_num) fun _ => h.norm_particle_sub_le m).norm_le

/-- The change that the inverse kick makes to a particle lies mostly in the sea. -/
theorem norm_surplus_sq_le (c : ℕ → ℂ) :
    ‖∑ j ∈ range N, c j • born kF u (particle kF u γ j)‖ ^ 2 ≤
      ‖∑ j ∈ range N, c j • (unkick u - 1) (modeParticle u γ l j)‖ ^ 2 +
        ∑ j ∈ range N, (14 * ξ - (1 / l j - l j) ^ 2) * ‖c j‖ ^ 2 := by
  have size := congrArg (‖·‖ ^ 2) (h.onModes_sum c fun j => ((1 / l j - l j : ℝ) : ℂ) • γ j)
  --> size : ‖(onModes N γ fun j => ↑(1 / l j - l j) • γ j) (∑ j ∈ range N, c j • bar (γ j))‖ ^ 2 = ‖∑ j ∈ range N, c j • ↑(1 / l j - l j) • γ j‖ ^ 2
  simp only [smul_smul, h.orthonormal.norm_sum_sq, mul_comm (c _), norm_mul, mul_pow,
    Complex.norm_real, Real.norm_eq_abs, sq_abs] at size
  --> size : … = ∑ x ∈ range N, (1 / l x - l x) ^ 2 * ‖c x‖ ^ 2
  have fixed : modeProj N γ _ = _ := h.onModes_sum c _
  --> fixed : (modeProj N γ) (∑ j ∈ range N, c j • bar (γ j)) = ∑ j ∈ range N, c j • bar (γ j)
  simp only [sub_mul, sum_sub_distrib, ← mul_sum, ← h.orthonormal.bar.norm_sum_sq, ← size, particle,
    ← ContinuousLinearMap.map_smul, ← map_sum, ← h.onModes_sum c (modeParticle u γ l)]
  --> ⊢ ‖(born kF u) ((amplitude (↑kF) u) (∑ x ∈ range N, c x • bar (γ x)))‖ ^ 2 ≤ ‖(unkick u - 1) ((onModes N γ (modeParticle u γ l)) (∑ j ∈ range N, c j • bar (γ j)))‖ ^ 2 + (14 * ξ * ‖∑ j ∈ range N, c j • bar (γ j)‖ ^ 2 - ‖(onModes N γ fun j => ↑(1 / l j - l j) • γ j) (∑ j ∈ range N, c j • bar (γ j))‖ ^ 2)
  generalize ∑ j ∈ range N, c j • bar (γ j) = x at fixed
  --> x : Orbital;  fixed : (modeProj N γ) x = x
  --> ⊢ ‖(born kF u) ((amplitude (↑kF) u) x)‖ ^ 2 ≤ ‖(unkick u - 1) ((onModes N γ (modeParticle u γ l)) x)‖ ^ 2 + (14 * ξ * ‖x‖ ^ 2 - ‖… x‖ ^ 2)
  have W {v a} (hv : ‖v‖ ≤ a) : ‖(unkick u - 1) v‖ ≤ a + a :=
    norm_sub_le_of_le (norm_kick_le h.conjugate hv) hv
  have near := ContinuousLinearMap.le_of_opNorm_le _ (h.norm_particles m) x
  --> near : ‖(amplitude (↑kF) u * modeProj N γ - onModes N γ (modeParticle u γ l)) x‖ ≤ 1.44 * ξ * ‖x‖
  have shift := ContinuousLinearMap.le_of_opNorm_le _ (h.hsLe_modeShift m).norm_le x
  --> shift : ‖(seaInverse (↑kF) u * defect kF u * modeProj N γ - modeShift N γ l) x‖ ≤ 2.44 * ξ * ‖x‖
  rw [sub_apply, mul_apply_eq_comp, fixed] at near shift
  --> near : ‖(amplitude (↑kF) u) x - (onModes N γ (modeParticle u γ l)) x‖ ≤ 1.44 * ξ * ‖x‖
  --> shift : ‖(seaInverse (↑kF) u * defect kF u) x - (modeShift N γ l) x‖ ≤ 2.44 * ξ * ‖x‖
  have small := ContinuousLinearMap.le_of_opNorm_le _
    (norm_mul_le_of_le m.norm_seaInverse m.norm_defect_le) x
  -- By Pythagoras' theorem, we may subtract the part within the sea, which `T⁻¹ - T†` gives.
  --> small : ‖(seaInverse (↑kF) u * defect kF u) x‖ ≤ 1.2 * 0.3 * ‖x‖
  have whole := sq_norm_le_of_close (W ((amplitude kF u).le_of_opNorm_le m.norm_amplitude_le_one x))
    ((congrArg norm (ContinuousLinearMap.map_sub ..)).ge.trans (W near))
  --> whole : ‖(unkick u - 1) ((amplitude (↑kF) u) x)‖ ^ 2 ≤ ‖(unkick u - 1) ((onModes N γ (modeParticle u γ l)) x)‖ ^ 2 + 2 * (1 * ‖x‖ + 1 * ‖x‖) * (1.44 * ξ * ‖x‖ + 1.44 * ξ * ‖x‖)
  have inside := sq_norm_le_of_close ((norm_le_insert _ _).trans (add_le_add small shift))
    ((norm_sub_rev ..).trans_le shift)
  --> inside : ‖(modeShift N γ l) x‖ ^ 2 ≤ ‖(seaInverse (↑kF) u * defect kF u) x‖ ^ 2 + 2 * (1.2 * 0.3 * ‖x‖ + 2.44 * ξ * ‖x‖) * (2.44 * ξ * ‖x‖)
  grw [born, ← neg_sub (unkick u), mul_neg, neg_apply, norm_neg, mul_apply_eq_comp, norm_outside_sq,
    whole, sub_apply _ _ (amplitude kF u x), (fermiProj kF).map_sub, one_apply_eq_self,
    fermiProj_unkick_amplitude m.1 (fixed ▸ h.hole_modeProj x), fermiProj_amplitude, sub_zero,
    ← modeShift]
  --> ⊢ … + 2 * (1 * ‖x‖ + 1 * ‖x‖) * (1.44 * ξ * ‖x‖ + 1.44 * ξ * ‖x‖) - ‖(seaInverse (↑kF) u * defect kF u) x‖ ^ 2 ≤ ‖(unkick u - 1) ((onModes N γ (modeParticle u γ l)) x)‖ ^ 2 + (14 * ξ * ‖x‖ ^ 2 - ‖(modeShift N γ l) x‖ ^ 2)
  have := h.nonneg
  --> this : 0 ≤ ξ
  linear_combination inside + 11.9072 * ξ * ‖x‖ ^ 2 * h.small + 0.604128 * ‖x‖ ^ 2 * this

/-- The Schatten 4-norm of the amplitude. -/
theorem hsLe_square (ha : HSLe (defect kF u - modeDefect N γ l) a) :
    HSLe (star (amplitude kF u) * amplitude kF u) √(modeMoment ξ θ a N l 2) := by
  have close := h.hsLe_strengths m
  --> close : HSLe (star (amplitude (↑kF) u) * amplitude (↑kF) u * modeProj N γ - onModes N γ fun j => ↑(1 / l j ^ 2 - 1) • bar (γ j)) (3.5 * ξ)
  rw [star_amplitude_mul m.1, ← mul_assoc] at close ⊢
  --> close : HSLe (star (seaInverse (↑kF) u) * seaInverse (↑kF) u * defect kF u * modeProj N γ - …) (3.5 * ξ)
  --> ⊢ HSLe (star (seaInverse (↑kF) u) * seaInverse (↑kF) u * defect kF u) √(modeMoment ξ θ a N l 2)
  refine h.hsLe_moment ha ?_ h.orthonormal.bar (fun j _ => by field_simp) close
  --> ⊢ ‖star (seaInverse (↑kF) u) * seaInverse (↑kF) u‖ ^ 2 ≤ (1 - θ)⁻¹ ^ 2
  grw [CStarRing.norm_star_mul_self, ← sq, m.norm_inverse_sq_le]

/-- The Hilbert-Schmidt norm of the amplitude. -/
theorem hsNorm_amplitude_le (ha : HSLe (defect kF u - modeDefect N γ l) a) :
    hsNorm (amplitude kF u) ^ 2 ≤ hsNorm (escape kF u) ^ 2 + modeMoment ξ θ a N l 1 := by
  have := h.hsLe_moment ha (m.norm_inverse_sq_le.trans (pow_one _).ge) h.orthonormal
    (fun j _ => by field_simp) ((h.hsLe_modeShift m).mono (by linarith [h.nonneg]))
  --> this : HSLe (seaInverse (↑kF) u * defect kF u) √(modeMoment ξ θ a N l 1)
  have hθ := m.gap_pos
  --> hθ : 0 < 1 - θ
  grw [hsNorm_amplitude_sq m.1 this.1, this.sq_le, Real.sq_sqrt (by unfold modeMoment; /-> ⊢ 0 ≤ (√(∑ j ∈ range N, ((1 - l j ^ 2) / l j ^ 1) ^ 2) + 3.5 * ξ) ^ 2 + a ^ 2 / (1 - θ) ^ 1 -/ positivity)]

/-! ### The rest of the amplitude -/

section Rest

variable (h₀ : 0 ≤ r) (hr : ∀ v, (⟪v, (defect kF u - modeDefect N γ l) v⟫).re ≤ r * ‖v‖ ^ 2)
include h₀ hr

omit m in
theorem norm_escape_rest : ‖escape kF u * (1 - modeProj N γ)‖ ^ 2 ≤ r := by
  refine (Real.le_sqrt (norm_nonneg _) h₀).1 (opNorm_le_sqrt fun v => ?_)
  --> v : Orbital  ⊢ ‖(escape kF u * (1 - modeProj N γ)) v‖ ^ 2 ≤ r * ‖v‖ ^ 2
  have := hr ((1 - modeProj N γ) v)
  --> this : ⟪(1 - modeProj N γ) v, (defect kF u - modeDefect N γ l) ((1 - modeProj N γ) v)⟫.re ≤ r * ‖(1 - modeProj N γ) v‖ ^ 2
  rw [← mul_apply_eq_comp, h.rest_mul_rest, mul_apply_eq_comp, re_inner_defect] at this
  --> this : ‖(escape kF u) ((1 - modeProj N γ) v)‖ ^ 2 ≤ r * ‖(1 - modeProj N γ) v‖ ^ 2
  grw [mul_apply_eq_comp, this, h.norm_rest_apply]

/-- Away from the modes the kick is weak, so its amplitude is hardly more than the part that escapes
from the sea. -/
theorem norm_rest_sq_le (v : Orbital) :
    ‖(amplitude kF u * (1 - modeProj N γ)) v‖ ^ 2 ≤
      (1 + r / (1 - θ)) * ‖(escape kF u * (1 - modeProj N γ)) v‖ ^ 2 + 2 * ξ * ‖v‖ ^ 2 := by
  obtain ⟨hθ, hξ⟩ := And.intro m.gap_pos h.nonneg
  -- The excess is `‖T⁻¹ Δ v‖²`, where `Δ` is the defect. If `v` is orthogonal to the modes, then
  -- `Δ v` nearly is.
  --> hθ : 0 < 1 - θ;  hξ : 0 ≤ ξ
  have across := ContinuousLinearMap.le_of_opNorm_le _
    (h.hsLe_modeProj_mul.contract_right h.isStarProjection.one_sub.norm_le).norm_le v
  --> across : ‖(modeProj N γ * (defect kF u - modeDefect N γ l) * (1 - modeProj N γ)) v‖ ≤ 2 * ξ * ‖v‖
  have along :=
    norm_apply_sq_le ((congrArg (· ^ 2) (norm_star _)).trans_le (h.norm_escape_rest h₀ hr))
      ((escape kF u * (1 - modeProj N γ)) v)
  --> along : ‖(star (escape kF u * (1 - modeProj N γ))) ((escape kF u * (1 - modeProj N γ)) v)‖ ^ 2 ≤ r * ‖(escape kF u * (1 - modeProj N γ)) v‖ ^ 2
  rw [mul_assoc, h.rest_mul_rest, mul_apply_eq_comp, mul_apply_eq_comp] at across
  --> across : ‖(modeProj N γ) ((defect kF u) ((1 - modeProj N γ) v))‖ ≤ 2 * ξ * ‖v‖
  rw [star_mul, h.isStarProjection.one_sub.2.star_eq, mul_apply_eq_comp, mul_apply_eq_comp,
    ← mul_apply_eq_comp (star _), ← defect, sub_apply, one_apply_eq_self] at along
  --> along : ‖(defect kF u) ((1 - modeProj N γ) v) - (modeProj N γ) ((defect kF u) ((1 - modeProj N γ) v))‖ ^ 2 ≤ r * ‖(escape kF u) ((1 - modeProj N γ) v)‖ ^ 2
  grw [mul_apply_eq_comp, norm_amplitude_sq m.1, mul_apply_eq_comp, mul_apply_eq_comp,
    norm_apply_sq_le m.norm_inverse_sq_le,
    sq_norm_le_of_close ((defect kF u).le_of_opNorm_le_of_le m.norm_defect_le (h.norm_rest_apply v))
      ((congrArg norm (sub_sub_cancel ..)).trans_le across), along]
  --> ⊢ ‖(escape kF u) ((1 - modeProj N γ) v)‖ ^ 2 + (1 - θ)⁻¹ * (r * ‖(escape kF u) ((1 - modeProj N γ) v)‖ ^ 2 + 2 * (0.3 * ‖v‖) * (2 * ξ * ‖v‖)) ≤ (1 + r / (1 - θ)) * ‖(escape kF u) ((1 - modeProj N γ) v)‖ ^ 2 + 2 * ξ * ‖v‖ ^ 2
  linear_combination 1.2 * ξ * ‖v‖ ^ 2 * m.inv_le + 0.272 * ‖v‖ ^ 2 * hξ

/-- What the modes leave of the amplitude is bounded by what they leave of the defect. -/
theorem norm_rest_le :
    ‖amplitude kF u * (1 - modeProj N γ)‖ ^ 2 ≤ (1 + r / (1 - θ)) * r + 2 * ξ := by
  obtain ⟨hθ, hξ⟩ := And.intro m.gap_pos h.nonneg
  --> hθ : 0 < 1 - θ;  hξ : 0 ≤ ξ
  refine (Real.le_sqrt (norm_nonneg _) (by positivity)).1 (opNorm_le_sqrt fun v => ?_)
  --> v : Orbital
  --> ⊢ ‖(amplitude (↑kF) u * (1 - modeProj N γ)) v‖ ^ 2 ≤ ((1 + r / (1 - θ)) * r + 2 * ξ) * ‖v‖ ^ 2
  linear_combination h.norm_rest_sq_le m h₀ hr v +
    (1 + r / (1 - θ)) * norm_apply_sq_le (h.norm_escape_rest h₀ hr) v

/-- On the free hole at a point, the rest of the amplitude is bounded by the diagonal of the rest of
the defect, for which an approximation `X` will do. -/
theorem norm_rest_freeHole_le (le : r ≤ θ) (hδ : HSLe (defect kF u - X) δ) (y : Space) :
    ‖(amplitude kF u * (1 - modeProj N γ)) (freeHole kF y)‖ ^ 2 + 7 * ξ ≤
      (1 + r / (1 - θ)) / fermiKernel 1 0 * (seaDiag kF (X - modeDefect N γ l) y).re +
        (δ / (1 - θ) + 15 * ξ) := by
  obtain ⟨⟨hθ, hξ⟩, _⟩ := And.intro (And.intro m.gap_pos h.nonneg) hδ.nonneg
  --> right✝ : 0 ≤ δ;  hθ : 0 < 1 - θ;  hξ : 0 ≤ ξ
  have split := h.orthonormal.bar.abs_form_sub_le star_defect h.hsLe_modeDefect.norm_le
    (freeHole kF y)
  --> split : |⟪freeHole (↑kF) y, (defect kF u) (freeHole (↑kF) y)⟫.re - ∑ i ∈ range N, (1 - l i ^ 2) * ‖⟪bar (γ i), freeHole (↑kF) y⟫‖ ^ 2 - ⟪freeHole (↑kF) y - (dyads (range N) (fun i => bar (γ i)) fun i => bar (γ i)) (freeHole (↑kF) y), (defect kF u) (freeHole (↑kF) y - (dyads (range N) (fun i => bar (γ i)) fun i => bar (γ i)) (freeHole (↑kF) y))⟫.re| ≤ 2 * (2 * ξ) * ‖freeHole (↑kF) y‖ ^ 2
  have model := re_inner_apply_le hδ.norm_le (freeHole kF y)
  --> model : ⟪freeHole (↑kF) y, (defect kF u - X) (freeHole (↑kF) y)⟫.re ≤ δ * ‖freeHole (↑kF) y‖ ^ 2
  have diag (Y : Orbital →L[ℂ] Orbital) :
      (⟪freeHole kF y, Y (freeHole kF y)⟫).re = (fermiKernel 1 0)⁻¹ * (seaDiag kF Y y).re := by
    rw [freeHole, map_smul, inner_smul_left, inner_smul_right, ← Complex.ofReal_inv,
      Complex.conj_ofReal, ← mul_assoc, ← Complex.ofReal_mul, ← mul_inv,
      Real.mul_self_sqrt fermiKernel_one_pos.le, Complex.re_ofReal_mul, seaDiag]
  have gain : 1 + r / (1 - θ) ≤ (1 - θ)⁻¹ := by
    grw [le, one_add_div hθ.ne', sub_add_cancel, one_div]
  grw [h.norm_rest_sq_le m h₀ hr]
  --> ⊢ (1 + r / (1 - θ)) * ‖(escape kF u * (1 - modeProj N γ)) (freeHole (↑kF) y)‖ ^ 2 + 2 * ξ * ‖freeHole (↑kF) y‖ ^ 2 + 7 * ξ ≤ …
  grw [norm_freeHole_le] at split model ⊢
  --> split : … ≤ 2 * (2 * ξ) * 1 ^ 2
  --> model : ⟪freeHole (↑kF) y, (defect kF u - X) (freeHole (↑kF) y)⟫.re ≤ δ * 1 ^ 2
  --> ⊢ … + 2 * ξ * 1 ^ 2 + 7 * ξ ≤ …
  simp only [sub_apply, inner_sub_right, Complex.sub_re, re_inner_defect, modeProj,
    mul_apply_eq_comp, one_apply_eq_self] at split model ⊢
  --> split : |‖(escape kF u) (freeHole (↑kF) y)‖ ^ 2 - … - ‖(escape kF u) …‖ ^ 2| ≤ 2 * (2 * ξ) * 1 ^ 2
  --> model : ‖(escape kF u) (freeHole (↑kF) y)‖ ^ 2 - ⟪freeHole (↑kF) y, X (freeHole (↑kF) y)⟫.re ≤ δ * 1 ^ 2
  --> ⊢ (1 + r / (1 - θ)) * ‖(escape kF u) (freeHole (↑kF) y - (onModes N γ fun j => bar (γ j)) (freeHole (↑kF) y))‖ ^ 2 + 2 * ξ * 1 ^ 2 + 7 * ξ ≤ …
  linear_combination (1 + r / (1 - θ)) * ((abs_le.1 split).1 + model +
      (re_inner_sub_modeDefect _).symm.trans (diag (X - modeDefect N γ l))) +
    (δ + 4 * ξ) * gain + 4 * ξ * m.inv_le + 0.24 * hξ

end Rest

/-- **The modes resolve the kick**, up to a rest whose square is at most `τ y` on the free hole at
`y`, and `σ` on any unit vector. -/
theorem resolves {τ : Space → ℝ}
    (hτ : ∀ y, ‖(amplitude kF u * (1 - modeProj N γ)) (freeHole kF y)‖ ^ 2 + 7 * ξ ≤ τ y)
    (hσ : ‖amplitude kF u * (1 - modeProj N γ)‖ ^ 2 + 7 * ξ ≤ σ) :
    Resolves kF u γ l (fun j => 1 / l j ^ 2 - 1 + 7 * ξ) N τ √σ (1.44 * ξ) := by
  refine ⟨m.1, h.orthonormal, h.hole, fun j hj => ⟨h.ne_zero hj, (h.value j hj).2.le⟩,
    h.rssLe (by norm_num) fun _ => h.norm_particle_sub_le m, Real.sqrt_nonneg _, fun g α y c => ?_⟩
  --> g : Orbital;  α : ℂ;  y : Space;  c : ℕ → ℂ
  --> ⊢ ‖(amplitude (↑kF) u) (g - (modeProj N γ) g) + ∑ j ∈ range N, c j • particle kF u γ j‖ ^ 2 ≤ (‖α‖ * √(τ y) + √σ * ‖g - α • freeHole (↑kF) y‖) ^ 2 + ∑ j ∈ range N, (1 / l j ^ 2 - 1 + 7 * ξ) * ‖c j‖ ^ 2
  obtain ⟨O, hξ⟩ := And.intro h.orthonormal.bar h.nonneg
  -- Split `g` into a multiple of the free hole and a remainder.
  --> O : OrthonormalOn (range N) fun i => bar (γ i);  hξ : 0 ≤ ξ
  have rest := graph_norm_add_le (B := amplitude kF u * (1 - modeProj N γ)) (ξ := 7 * ξ)
    (v := α • freeHole kF y) (w := g - α • freeHole kF y) (a := ‖α‖ * √(τ y))
    (r := √σ * ‖g - α • freeHole kF y‖) (by positivity) (by positivity) (by positivity) ?_ ?_
  --> rest : ‖(amplitude (↑kF) u * (1 - modeProj N γ)) (α • freeHole (↑kF) y + (g - α • freeHole (↑kF) y))‖ ^ 2 + 7 * ξ * ‖α • freeHole (↑kF) y + (g - α • freeHole (↑kF) y)‖ ^ 2 ≤ (‖α‖ * √(τ y) + √σ * ‖g - α • freeHole (↑kF) y‖) ^ 2
  · grw [← rest, add_sub_cancel, ← h.norm_rest_apply g]
    --> ⊢ … ≤ ‖(amplitude (↑kF) u * (1 - modeProj N γ)) g‖ ^ 2 + 7 * ξ * ‖(1 - modeProj N γ) g‖ ^ 2 + …
    simp only [add_mul _ (7 * ξ), sum_add_distrib, ← mul_sum, ← (amplitude kF u).map_smul,
      ← map_sum, ← (amplitude kF u).map_add, particle, mul_apply_eq_comp, sub_apply,
      one_apply_eq_self]
    --> ⊢ ‖(amplitude (↑kF) u) (g - (modeProj N γ) g + ∑ x ∈ range N, c x • bar (γ x))‖ ^ 2 ≤ ‖…‖ ^ 2 + 7 * ξ * ‖g - (modeProj N γ) g‖ ^ 2 + (∑ x ∈ range N, (1 / l x ^ 2 - 1) * ‖c x‖ ^ 2 + 7 * ξ * ∑ i ∈ range N, ‖c i‖ ^ 2)
    generalize e : g - modeProj N γ g + ∑ j ∈ range N, c j • bar (γ j) = x
    --> x : Orbital;  e : g - (modeProj N γ) g + ∑ j ∈ range N, c j • bar (γ j) = x
    --> ⊢ ‖(amplitude (↑kF) u) x‖ ^ 2 ≤ …
    have coeff (j) (hj : j ∈ range N) : ⟪bar (γ j), x⟫ = c j := by
      rw [← e, inner_add_right, modeProj, O.inner_rest g hj, O.inner_sum c hj, zero_add]
    have bessel := O.norm_sub_sq x
    -- The form `Z† Z` nearly splits between the modes and their complement.
    --> bessel : ‖x - (dyads (range N) (fun i => bar (γ i)) fun i => bar (γ i)) x‖ ^ 2 = ‖x‖ ^ 2 - ∑ i ∈ range N, ‖⟪bar (γ i), x⟫‖ ^ 2
    have split := le_of_abs_le
      (O.abs_form_sub_le (IsSelfAdjoint.star_mul_self _) (h.hsLe_strengths m).norm_le x)
    --> split : ⟪x, (star (amplitude (↑kF) u) * amplitude (↑kF) u) x⟫.re - ∑ i ∈ range N, (1 / l i ^ 2 - 1) * ‖⟪bar (γ i), x⟫‖ ^ 2 - ⟪x - (dyads (range N) (fun i => bar (γ i)) fun i => bar (γ i)) x, (star (amplitude (↑kF) u) * amplitude (↑kF) u) (x - (dyads (range N) (fun i => bar (γ i)) fun i => bar (γ i)) x)⟫.re ≤ 2 * (3.5 * ξ) * ‖x‖ ^ 2
    simp +contextual only [dyads_apply, coeff, mul_apply_eq_comp, inner_star_apply, re_inner_self,
      ← eq_sub_of_add_eq e] at bessel split
    --> bessel : ‖g - (modeProj N γ) g‖ ^ 2 = ‖x‖ ^ 2 - ∑ x ∈ range N, ‖c x‖ ^ 2
    --> split : ‖(amplitude (↑kF) u) x‖ ^ 2 - ∑ x ∈ range N, (1 / l x ^ 2 - 1) * ‖c x‖ ^ 2 - ‖(amplitude (↑kF) u) (g - (modeProj N γ) g)‖ ^ 2 ≤ 2 * (3.5 * ξ) * ‖x‖ ^ 2
    linear_combination split - 7 * ξ * bessel
  --> ⊢ ‖(amplitude (↑kF) u * (1 - modeProj N γ)) (α • freeHole (↑kF) y)‖ ^ 2 + 7 * ξ * ‖α • freeHole (↑kF) y‖ ^ 2 ≤ (‖α‖ * √(τ y)) ^ 2
  · grw [map_smul, norm_smul, norm_smul, norm_freeHole_le, mul_pow _ √_, Real.sq_sqrt']
    --> ⊢ (‖α‖ * ‖… (freeHole (↑kF) y)‖) ^ 2 + 7 * ξ * (‖α‖ * 1) ^ 2 ≤ ‖α‖ ^ 2 * max (τ y) 0
    linear_combination ‖α‖ ^ 2 * (hτ y).trans (le_max_left _ 0)
  --> ⊢ ‖(amplitude (↑kF) u * (1 - modeProj N γ)) (g - α • freeHole (↑kF) y)‖ ^ 2 + 7 * ξ * ‖g - α • freeHole (↑kF) y‖ ^ 2 ≤ (√σ * ‖g - α • freeHole (↑kF) y‖) ^ 2
  · grw [norm_apply_sq_le le_rfl, ← add_mul, hσ, mul_pow, Real.sq_sqrt', ← le_max_left]

/-- **The transition density.** We invert `T` exactly on the modes, and to first order in what they
leave of the defect. -/
theorem normLe_transition (hσ : ‖amplitude kF u * (1 - modeProj N γ)‖ ≤ σ)
    (ha : HSLe (defect kF u - modeDefect N γ l) a)
    (hε : HSLe (toeplitz kF u - 1 - S) ε) (hδ : HSLe (defect kF u - X) δ) :
    NormLe volume (fun x => transitionDensity kF u x -
        (u x * (fermiKernel kF 0 + seaDiag kF (star S) x + seaDiag kF (modeShift N γ l) x) -
          fermiKernel kF 0 + seaDiag kF (X - modeDefect N γ l) x))
      ((σ * a + 7 * ξ + ε + δ) * √(fermiKernel 1 0)) := by
  have hP := norm_fermiProj_le (kF := kF)
  -- The Hilbert–Schmidt norm of an operator bounds the `L²` norm of its diagonal. The main error is
  -- the rest of the amplitude times that of the defect.
  --> hP : ‖fermiProj ↑kF‖ ≤ 1
  have miss := ((((h.hsLe_modeShift m).sub (h.hsLe_modeDefect.mul_left m.norm_seaInverse)).add
    hε.star).contract_left hP).contract_left (opNorm_kick_le h.1)
  --> miss : HSLe (mulOp u * (fermiProj ↑kF * (seaInverse (↑kF) u * defect kF u * modeProj N γ - modeShift N γ l - seaInverse (↑kF) u * (defect kF u * modeProj N γ - modeDefect N γ l) + star (toeplitz (↑kF) u - 1 - S)))) (2.44 * ξ + 1.2 * (2 * ξ) + ε)
  have total := (((ha.mul_left hσ).add
    (h.hsLe_modeProj_mul.contract_left m.norm_amplitude_le_one)).add miss).add (hδ.contract_left hP)
  refine (((hasDiag_sandwich h.memLp (seaInverse kF u - (1 + star S + modeShift N γ l))).sub
    (hasDiag_seaDiag (kF := kF) (X - modeDefect N γ l))).normLe_larger
    ((total.mono (by linarith [h.nonneg])).congr ?_)).congr fun x => ?_
  · have : amplitude kF u = mulOp u * fermiProj kF * seaInverse kF u - fermiProj kF := by
      refine ContinuousLinearMap.ext fun v => ?_
      --> v : Orbital
      --> ⊢ (amplitude (↑kF) u) v = (mulOp u * fermiProj ↑kF * seaInverse (↑kF) u - fermiProj ↑kF) v
      have := congrArg (fermiProj kF) (toeplitz_seaInverse m.1 v)
      --> this : (fermiProj ↑kF) ((toeplitz (↑kF) u) ((seaInverse (↑kF) u) v)) = (fermiProj ↑kF) v
      simp only [toeplitz_apply, map_add, map_sub, fermiProj_fermiProj, sub_self, zero_add] at this
      --> this : (fermiProj ↑kF) ((mulOp u) ((fermiProj ↑kF) ((seaInverse (↑kF) u) v))) = (fermiProj ↑kF) v
      rw [amplitude_apply, excitation_apply, this]
      --> ⊢ (mulOp u) ((fermiProj ↑kF) ((seaInverse (↑kF) u) v)) - (fermiProj ↑kF) v = …
      rfl
    rw [this, star_sub, star_sub, star_one,
      ← sub_sub_cancel (seaInverse kF u) (star (toeplitz kF u)), ← inverse_mul_defect m.1]
    noncomm_ring
  --> x : Space
  --> ⊢ u x * ⟪fermiVec (↑kF) x, (seaInverse (↑kF) u - (1 + star S + modeShift N γ l)) (fermiVec (↑kF) x)⟫ - seaDiag kF (X - modeDefect N γ l) x = …
  · simp only [transitionDensity, seaDiag, sub_apply, add_apply, one_apply_eq_self, inner_sub_right,
      inner_add_right, inner_fermiVec, sub_self]
    ring

end AreModes

end Jellium.TwoSided.Sea

end Jellium.Upper.TwoSided.Sea.Resolve

section Jellium.Upper.TwoSided.Sea.Cubature

/-!
# Integrals over spheres and balls

A Gauss rule for a whole diameter has no nodes to spare near the centre, and by symmetry only half
of them are needed. The same goes for a whole meridian. In space, an arcsine spreads the radii.

This file reads `Halves.py`. Its results are `IsHalfRule.norm_ruleDefect_le` for a meridian,
`IsHalfRule.norm_sub_layers_le` for a ball of momenta, and `IsHalfRule.norm_sub_ballSum` for a ball
in space.

## The folder

We solve the Fermi sea in the field of one dipole. The *problem* `c = 2 a + s` is dipole number `a`,
in its own sea (`s = 0`) or in the other one. Its kick is `u`, and `T = 1 - P + P u P`.

* This file, `Profile`, `Basis`, `Ends` and `Elements` compute the matrix of `T` in Zernike's basis,
  as `Setup` specifies. `Dilated` fits that basis to a smaller sea. `Packed`, `Pairs` and `Taylor`
  have the arithmetic.
* `Model` and `Resolve` are operator theory: a finite matrix and a few approximate modes
  determine the amplitude and the determinant. `Operators`, `Modes` and `Solution` apply that to the
  stored numbers.
* `Diagonals`, `Gradient`, `Sampled` and `Products` evaluate the functions that describe the
  solution, on grids in space.
* `Spectrum`, `Hankel`, `Holes` and `Tabulated` turn them into tables in momentum space, which give
  their overlaps.
* `Identities`, `Wide`, `Smeared` and `Currents` say what these functions are. The results are
  `SeaChecks.isSolved` in `Solved`, and `SeaChecks.isModal` in `Families`.
-/

open MeasureTheory Real Finset Metric Numerics Jellium.Math
open Complex (I)
open scoped Shortcuts ComplexConjugate

namespace Jellium.TwoSided.Sea

/-- Rule `q` integrates the even Chebyshev polynomials of the second kind, as Gauss's does. -/
def IsHalfRule (q : ℕ) : Prop :=
  0 < up_half_size q ∧ 0 < up_extent q ∧ 0 < up_half_eta q ∧
  (∀ i < up_half_size q, 0 < up_half_node q i ∧ up_half_node q i < 1 ∧ 0 < up_half_weight q i) ∧
  ∑ i ∈ range (up_half_size q), up_half_arc q i ≤ 2 ∧
  ∀ k < 2 * up_half_size q, |up_half_moment q k| ≤ 1e-32

/-- The error of rule `q`, for an integral over an angle. -/
noncomputable def arcDefect (q : ℕ) (g : ℝ → ℂ) : ℂ :=
  (∫ θ in 0..π, g θ) - ∑ i ∈ range (up_half_size q),
    up_half_arc q i * (g (up_half_angle q i) + g (π - up_half_angle q i))

/-- The error of rule `q`, for an integral over the cosine of an angle. -/
noncomputable def ruleDefect (q : ℕ) (g : ℝ → ℂ) : ℂ :=
  (∫ t in -1..1, g (arccos t)) - ∑ i ∈ range (up_half_size q),
    up_half_weight q i * (g (up_half_angle q i) + g (π - up_half_angle q i))

/-- The approximation of rule `q` to the integral over a ball in space, with each sphere integrated
exactly. -/
noncomputable def ballSum (q : ℕ) (f : Space → ℂ) : ℂ :=
  ∑ i ∈ range (up_half_size q), up_ball_layer q i * ∫ ω, f (up_ball_radius q i • ω) ∂sphereMeasure

variable {q i : ℕ} {η B N M R : ℝ} {g : ℝ → ℂ} {f : Space → ℂ}

/-- An integral over a ball, in polar coordinates. -/
theorem integral_ball_eq (hf : Continuous f) (hR : 0 ≤ R) :
    ∫ x in ball 0 R, f x = ∫ r in 0..R, r ^ 2 * ∫ ω, f (r • ω) ∂sphereMeasure := by
  rw [← integral_indicator measurableSet_ball,
    integral_spherical ((integrableOn_ball hf).integrable_indicator measurableSet_ball),
    intervalIntegral.integral_of_le hR, integral_Ioc_eq_integral_Ioo, ← Set.Ioi_inter_Iio,
    ← setIntegral_indicator measurableSet_Iio]
  --> ⊢ ∫ (r : ℝ) in Set.Ioi 0, r ^ 2 • ∫ (ω : Space), (ball 0 R).indicator f (r • ω) ∂sphereMeasure = ∫ (x : ℝ) in Set.Ioi 0, (Set.Iio R).indicator (fun t => ↑t ^ 2 * ∫ (ω : Space), f (t • ω) ∂sphereMeasure) x ∂volume
  refine setIntegral_congr_fun measurableSet_Ioi fun r hr => ?_
  --> r : ℝ;  hr : r ∈ Set.Ioi 0  ⊢ … = (Set.Iio R).indicator … r
  rw [integral_congr_ae (g := fun ω => if r < R then f (r • ω) else 0)
    (ae_sphere.mono fun ω hω => by simp [Set.indicator, norm_smul_of_nonneg (le_of_lt hr), hω])]
  --> ⊢ r ^ 2 • ∫ (a : Space), if r < R then f (r • a) else 0 ∂sphereMeasure = …
  by_cases h : r < R <;> simp [h]

/-- The area of the unit sphere. -/
theorem sphereMeasure_univ : sphereMeasure.real .univ = 4 * π := by
  have := integral_sphere (continuous_const (y := (1 : ℝ)))
  --> this : ∫ (ω : Space), 1 ∂sphereMeasure = ∫ (t : ℝ) in -1..1, ∫ (φ : ℝ) in -π..π, 1
  simp only [integral_const, intervalIntegral.integral_const, smul_eq_mul] at this
  --> this : sphereMeasure.real Set.univ * 1 = (1 - -1) * ((π - -π) * 1)
  linarith

/-! ### The errors of a rule -/

namespace IsHalfRule

variable (h : IsHalfRule q)
include h

theorem size_pos : 0 < up_half_size q := h.1

theorem extent_pos : 0 < up_extent q := h.2.1

theorem eta_pos : 0 < up_half_eta q := h.2.2.1

theorem node_pos (hi : i < up_half_size q) : 0 < up_half_node q i := (h.2.2.2.1 i hi).1

theorem node_lt (hi : i < up_half_size q) : up_half_node q i < 1 := (h.2.2.2.1 i hi).2.1

theorem weight_pos (hi : i < up_half_size q) : 0 < up_half_weight q i := (h.2.2.2.1 i hi).2.2

theorem arcs_le : ∑ i ∈ range (up_half_size q), up_half_arc q i ≤ 2 := h.2.2.2.2.1

theorem moments_le : ∀ k < 2 * up_half_size q, |up_half_moment q k| ≤ 1e-32 := h.2.2.2.2.2

theorem strip_pos : 0 < up_half_strip q :=
  mul_pos h.extent_pos (sinh_eq _ ▸ sinh_pos_iff.2 h.eta_pos)

theorem degree_nonneg (hB : 0 ≤ B) : 0 ≤ up_half_degree q B :=
  mul_nonneg hB (div_pos h.strip_pos h.eta_pos).le

theorem radius_pos (hi : i < up_half_size q) : 0 < up_half_radius q i :=
  mul_pos h.extent_pos (h.node_pos hi)

theorem abs_radius_le (hi : i < up_half_size q) : |up_half_radius q i| ≤ up_extent q :=
  (abs_of_pos (h.radius_pos hi)).trans_le (mul_le_of_le_one_right h.extent_pos.le (h.node_lt hi).le)

theorem layer_nonneg (hi : i ∈ range (up_half_size q)) : 0 ≤ up_layer q i :=
  mul_nonneg (mul_pos h.extent_pos (h.weight_pos (mem_range.1 hi))).le (sq_nonneg _)

theorem cos_angle (hi : i < up_half_size q) : cos (up_half_angle q i) = up_half_node q i :=
  cos_arccos (by linarith [(h.node_pos hi)]) (h.node_lt hi).le

theorem sin_angle_pos (hi : i < up_half_size q) : 0 < sin (up_half_angle q i) :=
  sin_pos_of_pos_of_lt_pi (arccos_pos.2 (h.node_lt hi))
    (arccos_lt_pi.2 (by linarith [(h.node_pos hi)]))

theorem abs_moment_le {k : ℕ} (hk : 2 ≤ k) : |up_half_moment q k| ≤ 2.25 := by
  have term (i) (hi : i ∈ range (up_half_size q)) (θ) :
      |up_half_arc q i * sin θ| ≤ up_half_arc q i := by
    have : 0 < up_half_arc q i :=
      div_pos (h.weight_pos (mem_range.1 hi)) (h.sin_angle_pos (mem_range.1 hi))
    grw [abs_mul, abs_sin_le_one, mul_one, abs_of_pos this]
  grw [up_half_moment, abs_sub, abs_sum_le_sum_abs, sum_le_sum fun i hi => term i hi _, h.arcs_le,
    abs_of_pos (by positivity), ← hk]
  --> ⊢ 1 / (2 * ↑2 + 1) + 2 ≤ 2.25
  norm_num

/-- In terms of the angle, a Gauss rule is exact for the slow sines, up to the rounding of its
nodes. For the fast ones a crude bound will do, since their coefficients are tiny. -/
theorem norm_arcDefect_sin (k : ℕ) :
    ‖arcDefect q fun θ => sin ((k + 1 : ℕ) * θ)‖ ≤
      if k < 4 * up_half_size q then 2e-32 else 4.5 := by
  have e : (arcDefect q fun θ => sin ((k + 1 : ℕ) * θ)) =
      (if k % 2 = 0 then 2 * up_half_moment q (k / 2) else 0 : ℝ) := by
    simp only [arcDefect, intervalIntegral.integral_ofReal, mul_sub, sin_nat_mul_pi_sub,
      intervalIntegral.integral_comp_mul_left sin (Nat.cast_ne_zero.2 k.succ_ne_zero), integral_sin,
      cos_nat_mul_pi]
    --> ⊢ ↑((↑k.succ)⁻¹ • (cos (↑k.succ * 0) - (-1) ^ k.succ)) - ∑ x ∈ range (up_half_size q), ↑(up_half_arc q x) * (↑(sin (↑(k + 1) * up_half_angle q x)) + ↑(-((-1) ^ (k + 1) * sin (↑(k + 1) * up_half_angle q x)))) = …
    obtain ⟨j, rfl | rfl⟩ := k.even_or_odd'
    --> j : ℕ
    --> ⊢ ↑((↑(2 * j).succ)⁻¹ • (cos (↑(2 * j).succ * 0) - (-1) ^ (2 * j).succ)) - ∑ x ∈ range (up_half_size q), ↑(up_half_arc q x) * (↑(sin (↑(2 * j + 1) * up_half_angle q x)) + ↑(-((-1) ^ (2 * j + 1) * sin (↑(2 * j + 1) * up_half_angle q x)))) = ↑(if 2 * j % 2 = 0 then 2 * up_half_moment q (2 * j / 2) else 0)
    · simp [up_half_moment, pow_succ, mul_add, sum_add_distrib]; /-> ⊢ (2 * ↑j + 1)⁻¹ + (2 * ↑j + 1)⁻¹ - (∑ x ∈ range (up_half_size q), ↑(up_half_arc q x) * Complex.sin ((2 * ↑j + 1) * ↑(up_half_angle q x)) + ∑ x ∈ range (up_half_size q), ↑(up_half_arc q x) * Complex.sin ((2 * ↑j + 1) * ↑(up_half_angle q x))) = 2 * ((2 * ↑j + 1)⁻¹ - ∑ x ∈ range (up_half_size q), ↑(up_half_arc q x) * Complex.sin ((2 * ↑j + 1) * ↑(up_half_angle q x))) -/ ring
    --> j : ℕ
    --> ⊢ ↑((↑(2 * j + 1).succ)⁻¹ • (cos (↑(2 * j + 1).succ * 0) - (-1) ^ (2 * j + 1).succ)) - ∑ x ∈ range (up_half_size q), ↑(up_half_arc q x) * (↑(sin (↑(2 * j + 1 + 1) * up_half_angle q x)) + ↑(-((-1) ^ (2 * j + 1 + 1) * sin (↑(2 * j + 1 + 1) * up_half_angle q x)))) = ↑(if (2 * j + 1) % 2 = 0 then 2 * up_half_moment q ((2 * j + 1) / 2) else 0)
    · simp [pow_succ]
  have := h.abs_moment_le (k := k / 2)
  --> this : 2 ≤ k / 2 → |up_half_moment q (k / 2)| ≤ 2.25
  have := And.intro h.size_pos (h.moments_le (k / 2))
  --> this : 0 < up_half_size q ∧ (k / 2 < 2 * up_half_size q → |up_half_moment q (k / 2)| ≤ 1e-32)
  rw [e, Complex.norm_real, norm_eq_abs]
  --> ⊢ |if k % 2 = 0 then 2 * up_half_moment q (k / 2) else 0| ≤ if k < 4 * up_half_size q then 2e-32 else 4.5
  grind

/-- The error for an odd and periodic function, from its sine series. -/
theorem norm_arcDefect_le (hg : HasExpType η (N + 1) M g) (hN : 0 ≤ N) (odd : ∀ θ, g (-θ) = -g θ)
    (hp : g.Periodic (2 * π)) : ‖2 * π * arcDefect q g‖ ≤ M * up_half_error q η N := by
  obtain ⟨a, ha, series⟩ := hg.exists_sine_series hN odd hp
  --> a : ℕ → ℂ;  ha : ∀ (n : ℕ), ‖a n‖ ≤ 2 * M ∧ ‖a n‖ ≤ 2 * (M * rexp (N * η)) * rexp (-(η * ↑n))
  --> series : ∀ (θ : ℝ), HasSum (fun n => a n * ↑(sin (↑(n + 1) * θ))) (g θ)
  have total :
      HasSum (fun n => a n * arcDefect q fun θ => sin ((n + 1 : ℕ) * θ)) (arcDefect q g) := by
    simp only [arcDefect, mul_sub (a _), mul_sum, mul_left_comm (a _), mul_add (a _),
      ← intervalIntegral.integral_const_mul]
    --> ⊢ HasSum (fun n => (∫ (x : ℝ) in 0..π, a n * ↑(sin (↑(n + 1) * x))) - ∑ x ∈ range (up_half_size q), ↑(up_half_arc q x) * (a n * ↑(sin (↑(n + 1) * up_half_angle q x)) + a n * ↑(sin (↑(n + 1) * (π - up_half_angle q x))))) ((∫ (θ : ℝ) in 0..π, g θ) - ∑ i ∈ range (up_half_size q), ↑(up_half_arc q i) * (g (up_half_angle q i) + g (π - up_half_angle q i)))
    exact .sub (intervalIntegral.hasSum_integral_of_dominated_convergence (fun n _ => ‖a n‖ * 1)
        (fun n => by fun_prop) (fun n => .of_forall fun _ _ =>
          norm_mul_le_of_le le_rfl ((Complex.norm_real _).trans_le (abs_sin_le_one _)))
        (.of_forall fun _ _ =>
          (norm_tsum_sub_le_geomTail (N := 0) hg.pos fun n _ => (ha n).2).1.norm.mul_right _)
        intervalIntegrable_const (.of_forall fun _ _ => series _))
      (hasSum_sum fun _ _ => ((series _).add (series _)).mul_left _)
  have high := (norm_tsum_sub_le_geomTail (N := 4 * up_half_size q) hg.pos fun n hn =>
    (norm_mul_le_of_le (ha n).2
      ((h.norm_arcDefect_sin n).trans_eq (ite_eq_right hn.not_gt))).trans_eq (mul_right_comm ..)).2
  --> high : ‖(∑' (n : ℕ), a n * arcDefect q fun θ => ↑(sin (↑(n + 1) * θ))) - ∑ n ∈ range (4 * up_half_size q), a n * arcDefect q fun θ => ↑(sin (↑(n + 1) * θ))‖ ≤ 2 * (M * rexp (N * η)) * 4.5 * geomTail η (4 * up_half_size q)
  have := norm_add_le_of_le high (norm_sum_le_of_le _ fun n hn =>
    norm_mul_le_of_le (ha n).1 ((h.norm_arcDefect_sin n).trans_eq (ite_eq_left (mem_range.1 hn))))
  --> this : ‖((∑' (n : ℕ), a n * arcDefect q fun θ => ↑(sin (↑(n + 1) * θ))) - ∑ n ∈ range (4 * up_half_size q), a n * arcDefect q fun θ => ↑(sin (↑(n + 1) * θ))) + ∑ b ∈ range (4 * up_half_size q), a b * arcDefect q fun θ => ↑(sin (↑(b + 1) * θ))‖ ≤ 2 * (M * rexp (N * η)) * 4.5 * geomTail η (4 * up_half_size q) + ∑ b ∈ range (4 * up_half_size q), 2 * M * 2e-32
  rw [sub_add_cancel, total.tsum_eq, sum_const, card_range, geomTail] at this
  --> this : ‖arcDefect q g‖ ≤ 2 * (M * rexp (N * η)) * 4.5 * (rexp (-η) ^ (4 * up_half_size q) / (1 - rexp (-η))) + (4 * up_half_size q) • (2 * M * 2e-32)
  refine (norm_mul_le_of_le (show _ ≤ 2 * π by simp [abs_of_pos pi_pos]) this).trans_eq ?_
  --> ⊢ 2 * π * (2 * (M * rexp (N * η)) * 4.5 * (rexp (-η) ^ (4 * up_half_size q) / (1 - rexp (-η))) + (4 * up_half_size q) • (2 * M * 2e-32)) = M * up_half_error q η N
  rw [up_half_error]; /-> ⊢ … = M * (2 * π * (16e-32 * ↑(up_half_size q) + 9 * (rexp (N * η) * (rexp (-η) ^ (4 * up_half_size q) / (1 - rexp (-η)))))) -/ ring

/-- The error of the rule, for an analytic function of the angle. -/
theorem norm_ruleDefect_le (hg : HasExpType η N M g) (hN : 0 ≤ N) (he : ∀ θ, g (-θ) = g θ)
    (hp : g.Periodic (2 * π)) : ‖2 * π * ruleDefect q g‖ ≤ M * up_half_error q η N := by
  refine le_of_eq_of_le (congrArg (‖_ * ·‖) (congrArg₂ _ ?_ (sum_congr rfl fun i hi => ?_)))
    (h.norm_arcDefect_le (mul_one M ▸ hg.mul (hasExpType_sin hg.pos)) hN (by simp [he])
      fun θ => by simp [hp θ])
  --> ⊢ ∫ (t : ℝ) in -1..1, g (arccos t) = ∫ (θ : ℝ) in 0..π, g θ * ↑(sin θ)
  · rw [intervalIntegral.integral_symm, ← cos_pi, ← cos_zero,
      ← intervalIntegral.integral_deriv_smul_comp (fun θ _ => hasDerivAt_cos θ) (by fun_prop)
        (hg.continuous.comp' continuous_arccos),
      ← intervalIntegral.integral_neg]
    --> ⊢ ∫ (x : ℝ) in 0..π, -(-sin x • ((fun x => g (arccos x)) ∘ cos) x) = ∫ (θ : ℝ) in 0..π, g θ * ↑(sin θ)
    refine intervalIntegral.integral_congr fun θ hθ => ?_
    --> θ : ℝ;  hθ : θ ∈ Set.uIcc 0 π  ⊢ -(-sin θ • ((fun x => g (arccos x)) ∘ cos) θ) = g θ * ↑(sin θ)
    rw [Set.uIcc_of_le pi_pos.le] at hθ
    --> hθ : θ ∈ Set.Icc 0 π
    simp [arccos_cos hθ.1 hθ.2, mul_comm]
  --> i : ℕ;  hi : i ∈ range (up_half_size q)
  --> ⊢ ↑(up_half_weight q i) * (g (up_half_angle q i) + g (π - up_half_angle q i)) = ↑(up_half_arc q i) * (g (up_half_angle q i) * ↑(sin (up_half_angle q i)) + g (π - up_half_angle q i) * ↑(sin (π - up_half_angle q i)))
  · have := Complex.ofReal_ne_zero.2 (h.sin_angle_pos (mem_range.1 hi)).ne'
    --> this : ↑(sin (up_half_angle q i)) ≠ 0
    simp only [sin_pi_sub, up_half_arc, Complex.ofReal_div]
    --> ⊢ … = ↑(up_half_weight q i) / ↑(sin (up_half_angle q i)) * (… + g (π - up_half_angle q i) * ↑(sin (up_half_angle q i)))
    field

/-- The error on a ball, if the node `t` is placed at the radius `p t`. -/
theorem norm_sub_spheres_le {p w : ℝ → ℝ} (hf : Continuous f) (hN : 0 ≤ N) (e : p 1 = up_extent q)
    (odd : ∀ t, p (-t) = -p t ∧ w (-t) = w t) (hp : ∀ θ, HasDerivAt p (w (cos θ)) (cos θ))
    (hg : ∀ ω, ‖ω‖ = 1 → HasExpType (up_half_eta q) (N + 1) M fun θ =>
      p (cos θ) ^ 2 * f (p (cos θ) • ω) * (w (cos θ) * sin θ : ℝ)) :
    ‖(∫ x in ball 0 (up_extent q), f x) - ∑ i ∈ range (up_half_size q),
        letI t := up_half_node q i
        (w t * up_half_weight q i * p t ^ 2 : ℝ) * ∫ ω, f (p t • ω) ∂sphereMeasure‖ ≤
      M * up_half_error q (up_half_eta q) N := by
  -- The integral over the sphere of radius `r` is even in `r`, so we may use a whole diameter.
  obtain ⟨G, hG⟩ : ∃ G : ℝ → ℂ, ∀ r : ℝ, r ^ 2 * ∫ ω, f (r • ω) ∂sphereMeasure = G r :=
    ⟨_, fun _ => rfl⟩
  have even (r) : G (-r) = G r := by
    rw [← hG, ← hG, ← integral_sphere_comp (.neg ℝ) (by fun_prop)]; /-> ⊢ ↑(-r) ^ 2 * ∫ (ω : Space), f (-r • (LinearIsometryEquiv.neg ℝ) ω) ∂sphereMeasure = ↑r ^ 2 * ∫ (ω : Space), f (r • ω) ∂sphereMeasure -/ simp
  have hc : Continuous G := by
    rw [← funext hG, ← restrict_sphereMeasure]
    --> ⊢ Continuous fun x => ↑x ^ 2 * ∫ (ω : Space) in sphere 0 1, f (x • ω) ∂sphereMeasure
    exact .mul (by fun_prop)
      (continuous_parametric_integral_of_continuous (by fun_prop) (isCompact_sphere 0 1))
  have grows := HasExpType.integral h.eta_pos (ae_sphere.mono hg) (by fun_prop) (integrable_const M)
  --> grows : HasExpType (up_half_eta q) (N + 1) (∫ (x : Space), M ∂sphereMeasure) fun t => ∫ (x : Space), ↑(p (cos t)) ^ 2 * f (p (cos t) • x) * ↑(w (cos t) * sin t) ∂sphereMeasure
  simp only [integral_mul_const, integral_const_mul, hG, integral_const, sphereMeasure_univ,
    smul_eq_mul] at grows
  -- Substitute `r = p (cos θ)`. The nodes `θ` and `π - θ` then give the same sphere.
  --> grows : HasExpType (up_half_eta q) (N + 1) (4 * π * M) fun t => G (p (cos t)) * ↑(w (cos t) * sin t)
  refine le_of_mul_le_mul_left
    (le_of_eq_of_le ?_ ((h.norm_arcDefect_le grows hN (by simp) (by simp)).trans_eq (mul_assoc ..)))
    (by positivity)
  --> ⊢ 4 * π * … = ‖2 * ↑π * arcDefect q fun t => G (p (cos t)) * ↑(w (cos t) * sin t)‖
  rw [← norm_smul_of_nonneg (by positivity), arcDefect, integral_ball_eq hf h.extent_pos.le,
    intervalIntegral.integral_eq_sub_of_hasDerivAt
      (fun θ _ => ((hc.integral_hasStrictDerivAt 0 _).hasDerivAt.scomp θ
        ((hp θ).comp θ (hasDerivAt_cos θ))).neg.congr_deriv (by simp; /-> θ : ℝ;  x✝ : θ ∈ Set.uIcc 0 π  ⊢ ↑(w (cos θ)) * Complex.sin ↑θ * G (p (cos θ)) = G (p (cos θ)) * (↑(w (cos θ)) * Complex.sin ↑θ) -/ ring))
      (grows.continuous.intervalIntegrable ..),
    Complex.real_smul, mul_sub, mul_sub, mul_sum, mul_sum]
  refine congrArg _ (congrArg₂ _ ?_ (sum_congr rfl fun i hi => ?_))
  --> ⊢ ↑(4 * π) * ∫ (r : ℝ) in 0..up_extent q, ↑r ^ 2 * ∫ (ω : Space), f (r • ω) ∂sphereMeasure = 2 * ↑π * ((-(fun u => ∫ (x : ℝ) in 0..u, G x) ∘ p ∘ cos) π - (-(fun u => ∫ (x : ℝ) in 0..u, G x) ∘ p ∘ cos) 0)
  · have := intervalIntegral.integral_comp_neg (a := 0) (b := -up_extent q) G
    --> this : ∫ (x : ℝ) in 0..-up_extent q, G (-x) = ∫ (x : ℝ) in - -up_extent q..-0, G x
    simp only [even, neg_neg, neg_zero, intervalIntegral.integral_symm 0 (up_extent q)] at this
    --> this : ∫ (x : ℝ) in 0..-up_extent q, G x = -∫ (x : ℝ) in 0..up_extent q, G x
    simp [hG, odd, e, this]; /-> ⊢ 4 * ↑π * ∫ (r : ℝ) in 0..up_extent q, G r = 2 * ↑π * ((∫ (r : ℝ) in 0..up_extent q, G r) + ∫ (r : ℝ) in 0..up_extent q, G r) -/ ring
  --> i : ℕ;  hi : i ∈ range (up_half_size q)
  --> ⊢ ↑(4 * π) * (… * …) = 2 * ↑π * (↑(up_half_arc q i) * (G (p (cos (up_half_angle q i))) * ↑(w (cos (up_half_angle q i)) * sin (up_half_angle q i)) + G (p (cos (π - up_half_angle q i))) * ↑(w (cos (π - up_half_angle q i)) * sin (π - up_half_angle q i))))
  · have := Complex.ofReal_ne_zero.2 (h.sin_angle_pos (mem_range.1 hi)).ne'
    --> this : ↑(sin (up_half_angle q i)) ≠ 0
    simp only [sin_pi_sub, cos_pi_sub, odd, even, h.cos_angle (mem_range.1 hi)]
    --> ⊢ … = 2 * ↑π * (↑(up_half_arc q i) * (G (p (up_half_node q i)) * ↑(w (up_half_node q i) * sin (up_half_angle q i)) + G (p (up_half_node q i)) * ↑(w (up_half_node q i) * sin (up_half_angle q i))))
    push_cast [← hG, up_half_arc] at this ⊢
    --> this : Complex.sin ↑(up_half_angle q i) ≠ 0  ⊢ (long)
    field

/-- On a ball of momenta, we know the growth on the ellipses about its diameters. -/
theorem norm_sub_layers_le (hf : Continuous f) (hN : 0 ≤ N)
    (hg : ∀ ω, ‖ω‖ = 1 → HasExpType (up_half_eta q) N M fun θ =>
      (up_extent q * cos θ : ℝ) ^ 2 * f ((up_extent q * cos θ) • ω)) :
    ‖(∫ x in ball 0 (up_extent q), f x) - ∑ i ∈ range (up_half_size q),
        up_layer q i * ∫ ω, f (up_half_radius q i • ω) ∂sphereMeasure‖ ≤
      M * (up_extent q * up_half_error q (up_half_eta q) N) :=
  (h.norm_sub_spheres_le (w := fun _ => up_extent q) hf hN (mul_one _) (by simp)
    (fun _ => hasDerivAt_const_mul _) fun ω hω =>
      (hg ω hω).mul (((hasExpType_sin h.eta_pos).real_mul _).congr
        fun _ => (Complex.ofReal_mul ..).symm)).trans_eq
    (by rw [abs_of_pos h.extent_pos]; /-> ⊢ M * (up_extent q * 1) * up_half_error q (up_half_eta q) N = M * (up_extent q * up_half_error q (up_half_eta q) N) -/ ring)

/-- The ellipse of a rule lies within its strip. -/
theorem hasExpType_ellipse (hg : HasExpType (up_half_strip q) B M g) (hB : 0 ≤ B) :
    HasExpType (up_half_eta q) (up_half_degree q B) M fun θ => g (up_extent q * cos θ) :=
  hg.comp_cos hB h.extent_pos h.eta_pos (sinh_eq _ ▸ rfl)

/-! ### Balls in space -/

omit h in
theorem bend_spec : 0 < up_ball_bend q ∧ up_ball_bend q ^ 2 * cosh (2 * up_half_eta q) = 1 := by
  simp [up_ball_bend, ← cosh_eq, cosh_pos, le_of_lt, ne_of_gt]

theorem pace_pos : 0 < up_ball_pace q := div_pos h.extent_pos (arcsin_pos.2 bend_spec.1)

theorem ball_strip_pos : 0 < up_ball_strip q := mul_pos h.pace_pos h.eta_pos

theorem ball_radius_pos (hi : i < up_half_size q) : 0 < up_ball_radius q i :=
  mul_pos h.pace_pos (arcsin_pos.2 (mul_pos bend_spec.1 (h.node_pos hi)))

theorem ball_layer_nonneg (hi : i ∈ range (up_half_size q)) : 0 ≤ up_ball_layer q i :=
  mul_nonneg (mul_nonneg (mul_nonneg h.pace_pos.le (div_nonneg bend_spec.1.le (sqrt_nonneg _)))
    (h.weight_pos (mem_range.1 hi)).le) (sq_nonneg _)

omit h in
theorem pace_mul : up_ball_pace q * arcsin (up_ball_bend q * 1) = up_extent q := by
  rw [mul_one, up_ball_pace, div_mul_cancel₀ _ (arcsin_pos.2 bend_spec.1).ne']

theorem abs_zigzag_le (θ : ℝ) :
    |up_ball_pace q * arcsin (up_ball_bend q * cos θ)| ≤ up_extent q := by
  obtain ⟨_, _, -⟩ := And.intro h.pace_pos (bend_spec (q := q))
  --> left✝¹ : 0 < up_ball_pace q;  left✝ : 0 < up_ball_bend q
  rw [← pace_mul, abs_le, ← mul_neg, ← arcsin_neg, ← mul_neg]
  --> ⊢ up_ball_pace q * arcsin (up_ball_bend q * -1) ≤ … ∧ up_ball_pace q * arcsin (up_ball_bend q * cos θ) ≤ up_ball_pace q * arcsin (up_ball_bend q * 1)
  constructor <;> gcongr
  --> ⊢ -1 ≤ cos θ
  exacts [neg_one_le_cos θ, cos_le_one θ]

theorem abs_ball_radius_le (hi : i < up_half_size q) : |up_ball_radius q i| ≤ up_extent q := by
  rw [up_ball_radius, ← h.cos_angle hi]
  --> ⊢ |up_ball_pace q * arcsin (up_ball_bend q * cos (up_half_angle q i))| ≤ up_extent q
  exact h.abs_zigzag_le _

/-- **The error on a ball in space**, from the growth in the strips about its diameters. -/
theorem norm_sub_ballSum (hf : Continuous f) (hB : 0 ≤ B)
    (hg : ∀ ω, ‖ω‖ = 1 → HasExpType (up_ball_strip q) B M fun r => f (r • ω)) :
    ‖(∫ x in ball 0 (up_extent q), f x) - ballSum q f‖ ≤ M * up_ball_error q B :=
  (h.norm_sub_spheres_le (p := fun t => up_ball_pace q * arcsin (up_ball_bend q * t))
    (w := fun t => up_ball_pace q * (up_ball_bend q / √(1 - (up_ball_bend q * t) ^ 2))) hf
    (mul_nonneg hB h.pace_pos.le) pace_mul (by simp)
    (fun θ => (hasDerivAt_arcsin_mul
      (mod_cast (norm_bent_lt (z := θ) bend_spec.2 (by simpa using h.eta_pos)).2)).const_mul _)
    fun ω hω => ((hg ω hω).comp_zigzag hB h.pace_pos h.eta_pos bend_spec.2 h.abs_zigzag_le).mono
      (by simp) le_rfl).trans_eq
    (by rw [up_ball_error, up_ball_strip]; /-> ⊢ (up_extent q + up_ball_pace q * up_half_eta q) ^ 2 * M * up_ball_pace q * up_half_error q (up_half_eta q) (B * up_ball_pace q) = M * ((up_extent q + up_ball_pace q * up_half_eta q) ^ 2 * up_ball_pace q * up_half_error q (up_half_eta q) (B * up_ball_pace q)) -/ ring)

end IsHalfRule

end Jellium.TwoSided.Sea

end Jellium.Upper.TwoSided.Sea.Cubature

section Jellium.Upper.TwoSided.Fixed

/-!
# Fixed-point arithmetic

The checker's integers are much faster than its balls, so the inner loops use them, and we bound
their rounding errors here. A word `a ≤ 2 ^ 52` stands for `a / 2 ^ 51 - 1`.

This file reads `Words.py`. `IsFixed` says which number a word stands for, and how well.
-/

open Finset Numerics
open scoped Shortcuts

namespace Jellium.TwoSided

variable {a b n : ℕ} {x y ε δ : ℝ}

/-- Bisection finds `k` binary digits. -/
theorem up_digits_spec (k : ℕ) (h₁ : b ≤ y) :
    up_digits k (2 ^ k / 2) b y < b + 2 ^ k ∧ up_digits k (2 ^ k / 2) b y ≤ y ∧
    min y (b + 2 ^ k) ≤ up_digits k (2 ^ k / 2) b y + 1 := by
  induction k generalizing b with rw [up_digits]
  --> ⊢ (if 0 = 0 then b else up_digits (0 - 1) (2 ^ 0 / 2 / 2) (if ↑(b + 2 ^ 0 / 2) < y then b + 2 ^ 0 / 2 else b) y) < b + 2 ^ 0 ∧ ↑(if 0 = 0 then b else up_digits (0 - 1) (2 ^ 0 / 2 / 2) (if ↑(b + 2 ^ 0 / 2) < y then b + 2 ^ 0 / 2 else b) y) ≤ y ∧ min y (↑b + 2 ^ 0) ≤ ↑(if 0 = 0 then b else up_digits (0 - 1) (2 ^ 0 / 2 / 2) (if ↑(b + 2 ^ 0 / 2) < y then b + 2 ^ 0 / 2 else b) y) + 1
  | zero => simpa
  | succ k ih =>
    --> ih : ∀ {b : ℕ}, ↑b ≤ y → up_digits k (2 ^ k / 2) b y < b + 2 ^ k ∧ ↑(up_digits k (2 ^ k / 2) b y) ≤ y ∧ min y (↑b + 2 ^ k) ≤ ↑(up_digits k (2 ^ k / 2) b y) + 1
    --> ⊢ (long)
    rw [ite_eq_right k.succ_ne_zero, Nat.add_sub_cancel, show 2 ^ (k + 1) / 2 = 2 ^ k by omega]
    --> ⊢ up_digits k (2 ^ k / 2) (if ↑(b + 2 ^ k) < y then b + 2 ^ k else b) y < b + 2 ^ (k + 1) ∧ ↑(up_digits k (2 ^ k / 2) (if ↑(b + 2 ^ k) < y then b + 2 ^ k else b) y) ≤ y ∧ min y (↑b + 2 ^ (k + 1)) ≤ ↑(up_digits k (2 ^ k / 2) (if ↑(b + 2 ^ k) < y then b + 2 ^ k else b) y) + 1
    split_ifs with h
    --> h : ↑(b + 2 ^ k) < y
    --> ⊢ up_digits k (2 ^ k / 2) (b + 2 ^ k) y < b + 2 ^ (k + 1) ∧ ↑(up_digits k (2 ^ k / 2) (b + 2 ^ k) y) ≤ y ∧ min y (↑b + 2 ^ (k + 1)) ≤ ↑(up_digits k (2 ^ k / 2) (b + 2 ^ k) y) + 1
    · simpa only [pow_succ, mul_two, add_assoc, Nat.cast_add, Nat.cast_pow, Nat.cast_ofNat]
        using ih h.le
    --> h : ¬↑(b + 2 ^ k) < y
    --> ⊢ up_digits k (2 ^ k / 2) b y < b + 2 ^ (k + 1) ∧ ↑(up_digits k (2 ^ k / 2) b y) ≤ y ∧ min y (↑b + 2 ^ (k + 1)) ≤ ↑(up_digits k (2 ^ k / 2) b y) + 1
    · obtain ⟨p, q, r⟩ := ih h₁
      --> p : up_digits k (2 ^ k / 2) b y < b + 2 ^ k;  q : ↑(up_digits k (2 ^ k / 2) b y) ≤ y
      --> r : min y (↑b + 2 ^ k) ≤ ↑(up_digits k (2 ^ k / 2) b y) + 1
      exact ⟨p.trans_le (by gcongr; simp), q,
        (min_le_left ..).trans ((le_min le_rfl (by simpa using h)).trans r)⟩

/-- Rounding errs by at most one unit. -/
theorem up_round_spec {k : ℕ} (h₀ : 0 ≤ y) (h : y ≤ 2 ^ k) :
    up_round k y < 2 ^ k ∧ |up_round k y - y| ≤ 1 := by
  obtain ⟨p, q, r⟩ := up_digits_spec (b := 0) (y := y + 0.49997) k (by push_cast; /-> ⊢ 0 ≤ y + 0.49997 -/ linarith)
  --> p : up_digits k (2 ^ k / 2) 0 (y + 0.49997) < 0 + 2 ^ k
  --> q : ↑(up_digits k (2 ^ k / 2) 0 (y + 0.49997)) ≤ y + 0.49997
  --> r : min (y + 0.49997) (↑0 + 2 ^ k) ≤ ↑(up_digits k (2 ^ k / 2) 0 (y + 0.49997)) + 1
  have : y ≤ _ := le_trans (le_min (by linarith) (by simpa)) r
  --> this : y ≤ ↑(up_digits k (2 ^ k / 2) 0 (y + 0.49997)) + 1
  exact ⟨p.trans_eq (zero_add _), abs_le.2 (by unfold up_round; /-> ⊢ -1 ≤ ↑(up_digits k (2 ^ k / 2) 0 (y + 0.49997)) - y ∧ ↑(up_digits k (2 ^ k / 2) 0 (y + 0.49997)) - y ≤ 1 -/ constructor <;> linarith)⟩

/-- The word `a` stands for `x`, within `ε` units of its last place. -/
structure IsFixed (a : ℕ) (x ε : ℝ) : Prop where
  word_le : a ≤ 2 ^ 52
  abs_le_one : |x| ≤ 1
  close : |a - (x + 1) * 2 ^ 51| ≤ ε

/-- Converting a real number to a word. -/
theorem isFixed_fix {k : ℕ} (hk : k ≤ 51) (hx : |x| ≤ 1) : IsFixed (up_fix k x) x (2 ^ k) := by
  obtain ⟨h₁, h₂⟩ := abs_le.1 hx
  --> h₁ : -1 ≤ x;  h₂ : x ≤ 1
  obtain ⟨p, q⟩ := up_round_spec (k := 52 - k) (y := (x + 1) * 2 ^ (51 - k))
    (mul_nonneg (by linarith) (by positivity))
    (by rw [show 52 - k = 51 - k + 1 by omega, pow_succ']; gcongr; /-> ⊢ x + 1 ≤ 2 -/ linarith)
  --> p : up_round (52 - k) ((x + 1) * 2 ^ (51 - k)) < 2 ^ (52 - k)
  --> q : |↑(up_round (52 - k) ((x + 1) * 2 ^ (51 - k))) - (x + 1) * 2 ^ (51 - k)| ≤ 1
  rw [up_fix, Nat.cast_pow, Nat.cast_ofNat]
  --> ⊢ IsFixed (up_round (52 - k) ((x + 1) * 2 ^ (51 - k)) * 2 ^ k) x (2 ^ k)
  refine ⟨(Nat.mul_le_mul_right _ p.le).trans (pow_sub_mul_pow _ (by omega)).le, hx, ?_⟩
  --> ⊢ |↑(up_round (52 - k) ((x + 1) * 2 ^ (51 - k)) * 2 ^ k) - (x + 1) * 2 ^ 51| ≤ 2 ^ k
  rw [← pow_sub_mul_pow (2 : ℝ) hk]
  --> ⊢ |↑(up_round (52 - k) ((x + 1) * 2 ^ (51 - k)) * 2 ^ k) - (x + 1) * (2 ^ (51 - k) * 2 ^ k)| ≤ 2 ^ k
  push_cast
  --> ⊢ |↑(up_round (52 - k) ((x + 1) * 2 ^ (51 - k))) * 2 ^ k - (x + 1) * (2 ^ (51 - k) * 2 ^ k)| ≤ 2 ^ k
  rw [← mul_assoc, ← sub_mul, abs_mul, abs_pow, abs_two]
  --> ⊢ |↑(up_round (52 - k) ((x + 1) * 2 ^ (51 - k))) - (x + 1) * 2 ^ (51 - k)| * 2 ^ k ≤ 2 ^ k
  exact mul_le_of_le_one_left (by positivity) q

/-- Clamping a number to an interval brings it nearer to every point of it. -/
theorem abs_clamp_sub_le (h₀ : 0 ≤ y) (h : y ≤ n) : |(min (a - b) n : ℕ) - y| ≤ |a - b - y| := by
  rcases le_total b a with hab | hab
  --> hab : b ≤ a
  · rw [Nat.cast_min, Nat.cast_sub hab]
    --> ⊢ |min (↑a - ↑b) ↑n - y| ≤ |↑a - ↑b - y|
    grind
  --> hab : a ≤ b
  · have := (Nat.cast_le (α := ℝ)).2 hab
    --> this : ↑a ≤ ↑b
    rw [Nat.sub_eq_zero_of_le hab, Nat.zero_min, Nat.cast_zero]
    --> ⊢ |0 - y| ≤ |↑a - ↑b - y|
    grind

/-- The error of a product. -/
theorem abs_mul_sub_mul_le {x' y' X Y : ℝ} (hx : |x' - x| ≤ ε) (hy : |y' - y| ≤ δ) (hX : |x'| ≤ X)
    (hY : |y| ≤ Y) : |x' * y' - x * y| ≤ ε * Y + δ * X := by
  have := (abs_nonneg _).trans hx
  --> this : 0 ≤ ε
  have := (abs_nonneg _).trans hy
  --> this : 0 ≤ δ
  grw [show x' * y' - x * y = (x' - x) * y + (y' - y) * x' by ring, abs_add_le, abs_mul, abs_mul,
    hx, hy, hX, hY]

/-- The product of two words is a word, and is too small by at most three units. -/
theorem up_fix_mul_spec (ha : a ≤ 2 ^ 52) (hb : b ≤ 2 ^ 52) :
    up_fix_mul a b ≤ 2 ^ 52 ∧ (up_fix_mul a b + a + b) * 2 ^ 51 ≤ a * b + 2 ^ 103 ∧
    a * b + 2 ^ 103 ≤ (up_fix_mul a b + a + b + 3) * 2 ^ 51 := by
  have h₁ := Nat.mul_le_mul_right b ha
  --> h₁ : a * b ≤ 2 ^ 52 * b
  have h₂ := Nat.mul_le_mul_left a hb
  --> h₂ : a * b ≤ a * 2 ^ 52
  have h₃ := mul_add_mul_le_mul_add_mul ha hb
  --> h₃ : a * 2 ^ 52 + 2 ^ 52 * b ≤ a * b + 2 ^ 52 * 2 ^ 52
  have h₄ := Nat.mul_lt_mul'' (a.mod_lt (y := 0x4000000) (by simp))
    (b.mod_lt (y := 0x4000000) (by simp))
  --> h₄ : a % 67108864 * (b % 67108864) < 67108864 * 67108864
  have h (q : ℕ) : a * b =
      q ^ 2 * (a / q * (b / q)) + q * (a / q * (b % q) + a % q * (b / q)) + a % q * (b % q) := by
    conv_lhs => rw [← a.div_add_mod q, ← b.div_add_mod q]
    --> ⊢ (q * (a / q) + a % q) * (q * (b / q) + b % q) = …
    ring
  specialize h 0x4000000
  --> h : a * b = 67108864 ^ 2 * (a / 67108864 * (b / 67108864)) + 67108864 * (a / 67108864 * (b % 67108864) + a % 67108864 * (b / 67108864)) + a % 67108864 * (b % 67108864)
  simp only [up_fix_mul]
  omega

namespace IsFixed

variable (ha : IsFixed a x ε)
include ha

theorem mono (h : ε ≤ δ) : IsFixed a x δ := ⟨ha.1, ha.2, ha.3.trans h⟩

theorem congr (h : x = y) : IsFixed a y ε := h ▸ ha

theorem shift (hy : |y| ≤ 1) (h : |x - y| ≤ δ / 2 ^ 51) : IsFixed a y (ε + δ) :=
  ⟨ha.1, hy, by have := ha.3; rw [abs_le] at *; /-> hy : -1 ≤ y ∧ y ≤ 1;  h : -(δ / 2 ^ 51) ≤ x - y ∧ x - y ≤ δ / 2 ^ 51;  this : -ε ≤ ↑a - (x + 1) * 2 ^ 51 ∧ ↑a - (x + 1) * 2 ^ 51 ≤ ε  ⊢ -(ε + δ) ≤ ↑a - (y + 1) * 2 ^ 51 ∧ ↑a - (y + 1) * 2 ^ 51 ≤ ε + δ -/ constructor <;> linarith⟩

/-- A product adds the errors of its factors, and three units. -/
theorem mul (hb : IsFixed b y δ) : IsFixed (up_fix_mul a b) (x * y) (ε + δ + 3) := by
  obtain ⟨h, p, q⟩ := up_fix_mul_spec ha.1 hb.1
  --> h : up_fix_mul a b ≤ 2 ^ 52;  p : (up_fix_mul a b + a + b) * 2 ^ 51 ≤ a * b + 2 ^ 103
  --> q : a * b + 2 ^ 103 ≤ (up_fix_mul a b + a + b + 3) * 2 ^ 51
  refine ⟨h, by grw [abs_mul, ha.2, hb.2, one_mul], ?_⟩
  --> ⊢ |↑(up_fix_mul a b) - (x * y + 1) * 2 ^ 51| ≤ ε + δ + 3
  have r := ha.1
  --> r : a ≤ 2 ^ 52
  rify at p q r
  --> p : (↑(up_fix_mul a b) + ↑a + ↑b) * 2 ^ 51 ≤ ↑a * ↑b + 2 ^ 103
  --> q : ↑a * ↑b + 2 ^ 103 ≤ (↑(up_fix_mul a b) + ↑a + ↑b + 3) * 2 ^ 51;  r : ↑a ≤ 2 ^ 52
  have := abs_mul_sub_mul_le (x' := a - 2 ^ 51) (x := x * 2 ^ 51) (y' := b - 2 ^ 51)
    (y := y * 2 ^ 51) (X := 2 ^ 51) (Y := 2 ^ 51) (le_of_eq_of_le (by ring_nf) ha.3)
    (le_of_eq_of_le (by ring_nf) hb.3) (abs_le.2 ⟨by simp, by linarith⟩)
    (by grw [abs_mul, hb.2]; /-> ⊢ 1 * |2 ^ 51| ≤ 2 ^ 51 -/ norm_num)
  --> this : |(↑a - 2 ^ 51) * (↑b - 2 ^ 51) - x * 2 ^ 51 * (y * 2 ^ 51)| ≤ ε * 2 ^ 51 + δ * 2 ^ 51
  rw [abs_le] at this ⊢
  --> this : -(ε * 2 ^ 51 + δ * 2 ^ 51) ≤ … ∧ (↑a - 2 ^ 51) * (↑b - 2 ^ 51) - x * 2 ^ 51 * (y * 2 ^ 51) ≤ ε * 2 ^ 51 + δ * 2 ^ 51
  --> ⊢ -(ε + δ + 3) ≤ ↑(up_fix_mul a b) - (x * y + 1) * 2 ^ 51 ∧ ↑(up_fix_mul a b) - (x * y + 1) * 2 ^ 51 ≤ ε + δ + 3
  constructor <;> linarith

omit ha

variable {f : ℕ → ℕ} {g : ℕ → ℝ} (h : ∀ i < n, IsFixed (f i) (g i) ε)
include h

theorem abs_sum_le : |(∑ i ∈ range n, f i : ℕ) - (∑ i ∈ range n, g i + n) * 2 ^ 51| ≤ n * ε := by
  simpa [← sum_mul, sum_add_distrib] using
    (abs_sum_le_sum_abs _ _).trans (sum_le_sum fun i hi => (h i (mem_range.1 hi)).3)

/-- A sum of words, as a ball. -/
theorem value : |up_fix_value n (∑ i ∈ range n, f i) - ∑ i ∈ range n, g i| ≤ n * ε / 2 ^ 51 := by
  have := abs_sum_le h
  --> this : |↑(∑ i ∈ range n, f i) - (∑ i ∈ range n, g i + ↑n) * 2 ^ 51| ≤ ↑n * ε
  rw [up_fix_value]
  --> ⊢ |↑(∑ i ∈ range n, f i) / 2251799813685248 - ↑n - ∑ i ∈ range n, g i| ≤ ↑n * ε / 2 ^ 51
  rw [abs_le] at this ⊢
  --> this : -(↑n * ε) ≤ … ∧ ↑(∑ i ∈ range n, f i) - (∑ i ∈ range n, g i + ↑n) * 2 ^ 51 ≤ ↑n * ε
  --> ⊢ -(↑n * ε / 2 ^ 51) ≤ … ∧ ↑(∑ i ∈ range n, f i) / 2251799813685248 - ↑n - ∑ i ∈ range n, g i ≤ ↑n * ε / 2 ^ 51
  constructor <;> linarith

/-- A sum of words, as a word, if we know that it fits. -/
theorem total {c : ℕ} (e : c * ∑ i ∈ range n, g i = y) (hy : |y| ≤ 1) :
    IsFixed (up_fix_total c n (∑ i ∈ range n, f i)) y (c * (n * ε)) := by
  obtain ⟨h₁, h₂⟩ := abs_le.1 hy
  --> h₁ : -1 ≤ y;  h₂ : y ≤ 1
  refine ⟨min_le_right .., hy, (abs_clamp_sub_le (by linarith) (by push_cast; linarith)).trans ?_⟩
  --> ⊢ |↑(c * ∑ i ∈ range n, f i + 2251799813685248) - ↑(c * n * 2251799813685248) - (y + 1) * 2 ^ 51| ≤ ↑c * (↑n * ε)
  grw [← abs_sum_le h, ← Nat.abs_cast (R := ℝ) c, ← abs_mul, ← e]
  --> ⊢ |… - (↑c * ∑ i ∈ range n, g i + 1) * 2 ^ 51| ≤ |↑c * (↑(∑ i ∈ range n, f i) - (∑ i ∈ range n, g i + ↑n) * 2 ^ 51)|
  exact (congrArg _ (by push_cast; ring)).le

end IsFixed

end Jellium.TwoSided

end Jellium.Upper.TwoSided.Fixed

section Jellium.Upper.TwoSided.Sea.Packed

/-!
# Words with checked ranges, and packed indices

We seldom prove that a result is in range: the checker looks. Nor do we prove anything about the
search for the word nearest to a number, since its outcome is tested.

This file reads `Rounded.py`, and the indices of `Orbitals.py` and `Racks.py`. With its rules for
`IsWord` and `IsTotal`, a proof can follow a formula term by term.
-/

open Finset Numerics Jellium.Math
open scoped Shortcuts

namespace Jellium.TwoSided.Sea

/-- The number that a word stands for. -/
noncomputable abbrev wordValue (w : ℕ) : ℝ := up_fix_value 1 w

/-- `w` is a sum of `n` words, which together stand for `x` within `ε`. -/
def IsTotal (n w : ℕ) (x ε : ℝ) : Prop := |up_fix_value n w - x| ≤ ε

/-- The word `w` stands for `x` within `ε`. Unlike `IsFixed`, this doesn't ask for `|x| ≤ 1`. -/
structure IsWord (w : ℕ) (x ε : ℝ) : Prop where
  le : w ≤ 2 ^ 52
  close : IsTotal 1 w x ε

variable {a b c i j k n w rack : ℕ} {x y ε δ : ℝ} {f f' : ℕ → ℕ} {g e : ℕ → ℝ}

/-! ### Words -/

theorem up_ulp_pos : 0 < up_ulp := by unfold up_ulp; /-> ⊢ 0 < 1 / ↑(2 ^ 51) -/ positivity

theorem up_inside_iff : up_inside w = 1 ↔ 0 < w ∧ w ≤ 2 ^ 52 := by
  rw [up_inside]; /-> ⊢ (if 0 < w ∧ w ≤ 4503599627370496 then 1 else 0) = 1 ↔ 0 < w ∧ w ≤ 2 ^ 52 -/ split_ifs <;> simp <;> omega

theorem up_fix_value_eq (n w : ℕ) : up_fix_value n w = (w - n * 2 ^ 51) * up_ulp := by
  rw [up_fix_value, up_ulp]; /-> ⊢ ↑w / 2251799813685248 - ↑n = (↑w - ↑n * 2 ^ 51) * (1 / ↑(2 ^ 51)) -/ ring

theorem cast_tsub_sub_tsub (a b : ℕ) : ((a - b : ℕ) - (b - a : ℕ) : ℝ) = a - b := by
  obtain h | h := a.le_total b <;> simp [h]

theorem cast_apart (a b : ℕ) : (up_apart a b : ℝ) = |(a : ℝ) - b| := by
  exact_mod_cast show (up_apart a b : ℤ) = |(a : ℤ) - b| by unfold up_apart; grind

theorem up_modulus_mul (w : ℕ) : up_modulus w * up_ulp = |wordValue w| := by
  norm_num [up_modulus, cast_apart, up_fix_value_eq, abs_of_pos up_ulp_pos]

/-- A word in range stands for its own value exactly. -/
theorem isFixed_of_le (h : w ≤ 2 ^ 52) : IsFixed w (wordValue w) 0 := by
  have : (w : ℝ) ≤ 2 ^ 52 := mod_cast h
  rw [wordValue, up_fix_value, Nat.cast_one]
  --> ⊢ IsFixed w (↑w / 2251799813685248 - 1) 0
  refine ⟨h, ?_, ?_⟩ <;> refine abs_le.2 ⟨?_, ?_⟩ <;> linarith [w.cast_nonneg (α := ℝ)]

theorem isWord_of_fixed (h : IsFixed w x ε) : IsWord w x (ε * up_ulp) :=
  ⟨h.1, by
    --> ⊢ IsTotal 1 w x (ε * up_ulp)
    simpa [IsTotal, up_ulp, div_eq_mul_inv, show (2 : ℝ) ^ 51 = 2251799813685248 by norm_num] using
      IsFixed.value (n := 1) fun _ _ => h⟩

theorem isWord_of_le (h : w ≤ 2 ^ 52) : IsWord w (wordValue w) 0 := ⟨h, by simp [IsTotal]⟩

theorem isWord_of_inside (h : up_inside w = 1) : IsWord w (wordValue w) 0 :=
  isWord_of_le (up_inside_iff.1 h).2

/-- Converting a real number to a word. -/
theorem isWord_word (h : up_inside (up_word x) = 1) : IsWord (up_word x) x up_ulp := by
  refine one_mul up_ulp ▸ isWord_of_fixed ?_
  --> ⊢ IsFixed (up_word x) x 1
  simp only [up_inside_iff, up_word] at h ⊢
  --> h : (0 < if |x| < 1 ∧ |↑(up_guess x) - (x + 1) * 2251799813685248| < 1 then up_guess x else 0) ∧ (if |x| < 1 ∧ |↑(up_guess x) - (x + 1) * 2251799813685248| < 1 then up_guess x else 0) ≤ 2 ^ 52
  --> ⊢ IsFixed (if |x| < 1 ∧ |↑(up_guess x) - (x + 1) * 2251799813685248| < 1 then up_guess x else 0) x 1
  split_ifs at h ⊢ with c
  --> c : |x| < 1 ∧ |↑(up_guess x) - (x + 1) * 2251799813685248| < 1
  --> h : 0 < up_guess x ∧ up_guess x ≤ 2 ^ 52  ⊢ IsFixed (up_guess x) x 1
  exacts [⟨h.2, c.1.le, le_of_eq_of_le (by norm_num) c.2.le⟩, h.1.false.elim]

theorem isWord_zero (h : 0 ≤ ε) : IsWord 0x8000000000000 0 ε := by
  constructor <;> norm_num [IsTotal, up_fix_value, h]

namespace IsTotal

theorem sum (h : ∀ i < n, IsTotal k (f i) (g i) (e i)) :
    IsTotal (n * k) (∑ i ∈ range n, f i) (∑ i ∈ range n, g i) (∑ i ∈ range n, e i) :=
  le_of_eq_of_le (by simp [up_fix_value, sum_div])
    (norm_sum_le_of_le (E := ℝ) _ fun i hi => h i (mem_range.1 hi))

variable (h : IsTotal n w x ε)
include h

theorem mono (e : x = y) (hε : ε ≤ δ) : IsTotal n w y δ := e ▸ h.trans hε

theorem add (h' : IsTotal k b y δ) : IsTotal (n + k) (w + b) (x + y) (ε + δ) :=
  le_of_eq_of_le (congrArg _ (by push_cast [up_fix_value]; /-> ⊢ (↑w + ↑b) / 2251799813685248 - (↑n + ↑k) - (x + y) = ↑w / 2251799813685248 - ↑n - x + (↑b / 2251799813685248 - ↑k - y) -/ ring))
    ((abs_add_le ..).trans (add_le_add h h'))

/-- A total may take more words that stand for 0. -/
theorem pad (hk : n ≤ k) : IsTotal k (w + (k - n) * 0x8000000000000) x ε :=
  le_of_eq_of_le (congrArg _ (by push_cast [up_fix_value, hk]; ring)) h

theorem scale (c : ℕ) : |c * up_fix_value n w - c * x| ≤ c * ε :=
  mul_sub _ _ x ▸ norm_mul_le_of_le (Real.norm_natCast c).le h

/-- A total whose range was checked. -/
theorem word (inside : up_inside (up_total c n w) = 1) :
    IsWord (up_total c n w) (c * x) (c * ε) := by
  obtain ⟨pos, le⟩ := up_inside_iff.1 inside
  --> pos : 0 < up_total c n w;  le : up_total c n w ≤ 2 ^ 52
  refine ⟨le, le_of_eq_of_le (congrArg (|· - _|) ?_) (h.scale c)⟩
  --> ⊢ up_fix_value 1 (up_total c n w) = ↑c * up_fix_value n w
  have := cast_tsub_sub_tsub w (n * 0x8000000000000)
  --> this : ↑(w - n * 2251799813685248) - ↑(n * 2251799813685248 - w) = ↑w - ↑(n * 2251799813685248)
  push_cast [up_fix_value_eq, up_total, Nat.cast_sub (Nat.lt_of_sub_pos pos).le] at this ⊢
  --> this : ↑(w - n * 2251799813685248) - ↑(n * 2251799813685248 - w) = ↑w - ↑n * 2251799813685248
  --> ⊢ (2251799813685248 + ↑c * ↑(w - n * 2251799813685248) - ↑c * ↑(n * 2251799813685248 - w) - 1 * 2 ^ 51) * up_ulp = ↑c * ((↑w - ↑n * 2 ^ 51) * up_ulp)
  linear_combination c * up_ulp * this

/-- A sum of words, divided by a constant. -/
theorem shrunk (e : x = c * y) (inside : up_inside (up_shrunk c n w) = 1) :
    IsWord (up_shrunk c n w) y (ε / c + up_ulp) := by
  obtain ⟨pos, le⟩ := up_inside_iff.1 inside
  --> pos : 0 < up_shrunk c n w;  le : up_shrunk c n w ≤ 2 ^ 52
  obtain ⟨hc, big⟩ := Nat.div_pos_iff.1 pos
  --> hc : 0 < c;  big : c ≤ w + c * 2251799813685248 - n * 2251799813685248
  have low : c * up_shrunk c n w ≤ _ := Nat.mul_div_le ..
  --> low : c * up_shrunk c n w ≤ w + c * 2251799813685248 - n * 2251799813685248
  have high : _ < c * (up_shrunk c n w + 1) := Nat.lt_mul_div_succ _ hc
  --> high : w + c * 2251799813685248 - n * 2251799813685248 < c * (up_shrunk c n w + 1)
  rify [(Nat.lt_of_sub_pos (hc.trans_le big)).le] at low high hc
  --> low : ↑c * ↑(up_shrunk c n w) ≤ ↑w + ↑c * 2251799813685248 - ↑n * 2251799813685248
  --> high : ↑w + ↑c * 2251799813685248 - ↑n * 2251799813685248 < ↑c * (↑(up_shrunk c n w) + 1)
  --> hc : 0 < ↑c
  refine ⟨le, abs_sub_le_iff.2 ?_⟩
  --> ⊢ up_fix_value 1 (up_shrunk c n w) - y ≤ ε / ↑c + up_ulp ∧ y - up_fix_value 1 (up_shrunk c n w) ≤ ε / ↑c + up_ulp
  rw [div_add' _ _ _ hc.ne', le_div_iff₀ hc, le_div_iff₀ hc]
  --> ⊢ (up_fix_value 1 (up_shrunk c n w) - y) * ↑c ≤ ε + up_ulp * ↑c ∧ (y - up_fix_value 1 (up_shrunk c n w)) * ↑c ≤ ε + up_ulp * ↑c
  push_cast [IsTotal, abs_le, up_fix_value, up_ulp] at h ⊢
  --> h : -ε ≤ ↑w / 2251799813685248 - ↑n - x ∧ ↑w / 2251799813685248 - ↑n - x ≤ ε
  --> ⊢ (↑(up_shrunk c n w) / 2251799813685248 - 1 - y) * ↑c ≤ ε + 1 / 2251799813685248 * ↑c ∧ (y - (↑(up_shrunk c n w) / 2251799813685248 - 1)) * ↑c ≤ ε + 1 / 2251799813685248 * ↑c
  constructor <;> linarith

/-- A total whose range is known. -/
theorem clamp (c : ℕ) (hx : |c * x| ≤ 1) : IsWord (up_fix_total c n w) (c * x) (c * ε) := by
  have := abs_clamp_sub_le (a := c * w + 0x8000000000000) (b := c * n * 0x8000000000000)
    (n := 0x10000000000000) (y := (c * x + 1) * 2 ^ 51) (by linarith [abs_le.1 hx])
    (by push_cast; /-> ⊢ (↑c * x + 1) * 2 ^ 51 ≤ 4503599627370496 -/ linarith [abs_le.1 hx])
  --> this : |↑(min (c * w + 2251799813685248 - c * n * 2251799813685248) 4503599627370496) - (↑c * x + 1) * 2 ^ 51| ≤ |↑(c * w + 2251799813685248) - ↑(c * n * 2251799813685248) - (↑c * x + 1) * 2 ^ 51|
  refine ⟨min_le_right .., le_trans ?_ (h.scale c)⟩
  --> ⊢ |up_fix_value 1 (up_fix_total c n w) - ↑c * x| ≤ |↑c * up_fix_value n w - ↑c * x|
  convert mul_le_mul_of_nonneg_right this (abs_nonneg up_ulp) using 1 <;> rw [← abs_mul] <;>
    refine congrArg _ (by push_cast [up_fix_value, up_ulp, up_fix_total]; ring)

end IsTotal

namespace IsWord

theorem sum (h : ∀ i < n, IsWord (f i) (g i) (e i)) :
    IsTotal n (∑ i ∈ range n, f i) (∑ i ∈ range n, g i) (∑ i ∈ range n, e i) := by
  simpa only [mul_one] using IsTotal.sum fun i hi => (h i hi).2

theorem sum_const (h : ∀ i < n, IsWord (f i) (g i) ε) :
    IsTotal n (∑ i ∈ range n, f i) (∑ i ∈ range n, g i) (n * ε) := (sum h).mono rfl (by simp)

/-- If a total of wary products is in range, then so are their second factors. -/
theorem wary (hn : n ≤ 100) (hc : 0 < c)
    (h : ∀ i < n, up_inside (f' i) = 1 → IsWord (up_fix_mul (f i) (f' i)) (g i) (e i)) :
    letI w := up_total c n (∑ i ∈ range n, up_wary_mul (f i) (f' i))
    up_inside w = 1 → IsWord w (c * ∑ i ∈ range n, g i) (c * ∑ i ∈ range n, e i) := by
  refine fun inside => (sum fun i hi => ?_).word inside
  --> inside : up_inside (up_total c n (∑ i ∈ range n, up_wary_mul (f i) (f' i))) = 1;  i : ℕ;  hi : i < n
  --> ⊢ IsWord (up_wary_mul (f i) (f' i)) (g i) (e i)
  have le := single_le_sum_of_canonicallyOrdered (f := fun i => up_wary_mul (f i) (f' i))
    (mem_range.2 hi)
  --> le : up_wary_mul (f i) (f' i) ≤ ∑ j ∈ range n, up_wary_mul (f j) (f' j)
  generalize ∑ i ∈ range n, up_wary_mul (f i) (f' i) = w at *
  --> w : ℕ;  inside : up_inside (up_total c n w) = 1;  le : up_wary_mul (f i) (f' i) ≤ w
  rw [up_wary_mul] at le ⊢
  --> le : (if up_inside (f' i) = 1 then up_fix_mul (f i) (f' i) else 288230376151711744) ≤ w
  --> ⊢ IsWord (if up_inside (f' i) = 1 then up_fix_mul (f i) (f' i) else 288230376151711744) (g i) (e i)
  split_ifs at le ⊢ with sound
  --> sound : up_inside (f' i) = 1;  le : up_fix_mul (f i) (f' i) ≤ w
  --> ⊢ IsWord (up_fix_mul (f i) (f' i)) (g i) (e i)
  · exact h i hi sound
  --> sound : ¬up_inside (f' i) = 1;  le : 288230376151711744 ≤ w  ⊢ IsWord 288230376151711744 (g i) (e i)
  have := Nat.le_mul_of_pos_left (w - n * 0x8000000000000) hc
  --> this : w - n * 2251799813685248 ≤ c * (w - n * 2251799813685248)
  simp only [up_inside_iff, up_total, show n * 0x8000000000000 - w = 0 by omega] at inside
  --> inside : 0 < 2251799813685248 + c * (w - n * 2251799813685248) - c * 0 ∧ 2251799813685248 + c * (w - n * 2251799813685248) - c * 0 ≤ 2 ^ 52
  omega

variable (h : IsWord a x ε)
include h

theorem nonneg : 0 ≤ ε := (abs_nonneg _).trans h.2

theorem mono (e : x = y) (hε : ε ≤ δ) : IsWord a y δ := ⟨h.1, h.2.mono e hε⟩

theorem neg : IsWord (0x10000000000000 - a) (-x) ε :=
  ⟨Nat.sub_le ..,
    le_of_eq_of_le (abs_eq_abs.2 (.inr (by
      --> ⊢ up_fix_value 1 (4503599627370496 - a) - -x = -(up_fix_value 1 a - x)
      rw [up_fix_value, up_fix_value, Nat.cast_sub (n := 0x10000000000000) h.1]; ring))) h.2⟩

/-- A product, in which the first factor damps the error of the second. -/
theorem weigh (h' : IsWord b y δ) : IsWord (up_fix_mul a b) (x * y) (|x| * δ + ε + 3 * up_ulp) := by
  have p := isWord_of_fixed ((isFixed_of_le h.1).mul (isFixed_of_le h'.1))
  --> p : IsWord (up_fix_mul a b) (wordValue a * wordValue b) ((0 + 0 + 3) * up_ulp)
  have := abs_mul_sub_mul_le h'.2 h.2 (isFixed_of_le h'.1).2 le_rfl
  --> this : |up_fix_value 1 b * up_fix_value 1 a - y * x| ≤ δ * |x| + ε * 1
  rw [mul_comm, mul_comm y] at this
  --> this : |up_fix_value 1 a * up_fix_value 1 b - x * y| ≤ δ * |x| + ε * 1
  exact ⟨p.1, (abs_sub_le ..).trans ((add_le_add p.2 this).trans_eq (by ring))⟩

theorem mul (h' : IsWord b y δ) : IsWord (up_fix_mul a b) (x * y) (up_mul_error ε δ) := by
  have := h'.nonneg
  --> this : 0 ≤ δ
  refine (h.weigh h').mono rfl ?_
  --> ⊢ |x| * δ + ε + 3 * up_ulp ≤ up_mul_error ε δ
  grw [up_mul_error, show |x| ≤ 1 + ε from
    (norm_le_insert (wordValue a) x).trans (add_le_add (isFixed_of_le h.1).2 h.2)]

/-- Multiplication by a sign. -/
theorem sign (n : ℕ) :
    IsWord (up_fix_mul (up_sign_word n) a) ((-1) ^ n * x) (ε + 3 * up_ulp) := by
  refine (weigh (ε := 0) ?_ h).mono rfl (by simp)
  --> ⊢ IsWord (up_sign_word n) ((-1) ^ n) 0
  rw [neg_one_pow_eq_pow_mod_two, up_sign_word]
  --> ⊢ IsWord (if n % 2 = 0 then 4503599627370496 else 0) ((-1) ^ (n % 2)) 0
  obtain e | e := n.mod_two_eq_zero_or_one <;> constructor <;> norm_num [e, IsTotal, up_fix_value]

end IsWord

/-! ### Indices -/

/-- A place in a rack gives back its sheet, its line and its column. -/
theorem sheet_spec (rack : ℕ) (hk : k < up_sheets rack) (hi : i < up_sheet_height rack k)
    (hj : j < up_sheet_width rack k) :
    letI q := up_sheet_line rack k i + j
    q < up_rack_size rack ∧ up_sheet_of rack q = k ∧ up_line_of rack k q = i ∧
    up_column_of rack k q = j := by
  have mono : Monotone (up_sheet_start rack) :=
    monotone_nat_of_le_succ fun k => by simp [up_sheet_start.eq_1 _ (k + 1)]
  simp only [up_line_of, up_column_of, up_sheet_line, add_assoc, Nat.add_sub_cancel_left,
    digits_spec hj, and_true]
  --> ⊢ up_sheet_start rack k + (i * up_sheet_width rack k + j) < up_rack_size rack ∧ up_sheet_of rack (up_sheet_start rack k + (i * up_sheet_width rack k + j)) = k
  have lt : up_sheet_start rack k + (i * up_sheet_width rack k + j) <
      up_sheet_start rack (k + 1) := by
    simpa [up_sheet_start.eq_1 _ (k + 1), hk, mul_comm i] using Nat.mul_add_lt_mul_of_lt_of_lt hi hj
  generalize i * _ + j = x at lt ⊢
  --> x : ℕ;  lt : up_sheet_start rack k + x < up_sheet_start rack (k + 1)
  --> ⊢ up_sheet_start rack k + x < up_rack_size rack ∧ up_sheet_of rack (up_sheet_start rack k + x) = k
  refine ⟨lt.trans_le (mono hk), ?_⟩
  --> ⊢ up_sheet_of rack (up_sheet_start rack k + x) = k
  suffices ∀ n low, low ≤ k → k < low + n →
      up_sheet_among n rack low (up_sheet_start rack k + x) = k from this _ 0 (by simp) (by simpa)
  --> ⊢ ∀ (n low : ℕ), low ≤ k → k < low + n → up_sheet_among n rack low (up_sheet_start rack k + x) = k
  intro n
  --> n : ℕ  ⊢ ∀ low ≤ k, k < low + n → up_sheet_among n rack low (up_sheet_start rack k + x) = k
  induction n using Nat.strong_induction_on with | _ n ih
  --> ih : ∀ m < n, ∀ low ≤ k, k < low + m → up_sheet_among m rack low (up_sheet_start rack k + x) = k
  intro low _ _
  --> low : ℕ;  a✝¹ : low ≤ k;  a✝ : k < low + n
  have := @mono (low + n / 2) k
  --> this : low + n / 2 ≤ k → up_sheet_start rack (low + n / 2) ≤ up_sheet_start rack k
  have := @mono (k + 1) (low + n / 2)
  --> this : k + 1 ≤ low + n / 2 → up_sheet_start rack (k + 1) ≤ up_sheet_start rack (low + n / 2)
  rw [up_sheet_among]
  --> ⊢ (if n < 2 then low else if up_sheet_start rack k + x < up_sheet_start rack (low + n / 2) then up_sheet_among (n / 2) rack low (up_sheet_start rack k + x) else up_sheet_among (n - n / 2) rack (low + n / 2) (up_sheet_start rack k + x)) = k
  split_ifs
  --> h✝ : n < 2  ⊢ low = k
  · omega
  --> h✝¹ : ¬n < 2;  h✝ : up_sheet_start rack k + x < up_sheet_start rack (low + n / 2)
  --> ⊢ up_sheet_among (n / 2) rack low (up_sheet_start rack k + x) = k
  all_goals apply ih <;> omega

variable (size : ℕ → ℕ)

/-- Runs of these sizes are stored one after another. Counting those that have ended finds the run
of an index. -/
theorem count_runs (ha : a < n) (hb : b < size a) :
    ∑ k ∈ range n, (if ∑ j ∈ range (k + 1), size j ≤ ∑ j ∈ range a, size j + b then 1 else 0) =
      a := by
  have mono {k l} (h : k ≤ l) := sum_le_sum_of_subset (f := size) (range_mono h)
  --> mono : ∀ {k l : ℕ}, k ≤ l → ∑ x ∈ range k, size x ≤ ∑ x ∈ range l, size x
  rw [← card_filter]
  --> ⊢ #({i ∈ range n | ∑ j ∈ range (i + 1), size j ≤ ∑ j ∈ range a, size j + b}) = a
  refine (congrArg _ (ext fun k => ?_)).trans (card_range a)
  --> k : ℕ  ⊢ k ∈ {i ∈ range n | ∑ j ∈ range (i + 1), size j ≤ ∑ j ∈ range a, size j + b} ↔ k ∈ range a
  have := @mono (k + 1) a
  --> this : k + 1 ≤ a → ∑ x ∈ range (k + 1), size x ≤ ∑ x ∈ range a, size x
  have := @mono (a + 1) (k + 1)
  --> this : a + 1 ≤ k + 1 → ∑ x ∈ range (a + 1), size x ≤ ∑ x ∈ range (k + 1), size x
  have := sum_range_succ size a
  --> this : ∑ x ∈ range (a + 1), size x = ∑ x ∈ range a, size x + size a
  simp only [mem_filter, mem_range]
  --> ⊢ k < n ∧ ∑ j ∈ range (k + 1), size j ≤ ∑ j ∈ range a, size j + b ↔ k < a
  omega

/-- Each index lies in one of the consecutive runs. -/
theorem exists_run (h : w < ∑ j ∈ range n, size j) :
    ∃ a < n, ∃ b < size a, ∑ j ∈ range a, size j + b = w := by
  induction n with
  --> h : w < ∑ j ∈ range 0, size j  ⊢ ∃ a < 0, ∃ b < size a, ∑ j ∈ range a, size j + b = w
  | zero => simp at h
  | succ n ih =>
    --> ih : w < ∑ j ∈ range n, size j → ∃ a < n, ∃ b < size a, ∑ j ∈ range a, size j + b = w
    --> h : w < ∑ j ∈ range (n + 1), size j  ⊢ ∃ a < n + 1, ∃ b < size a, ∑ j ∈ range a, size j + b = w
    rw [sum_range_succ] at h
    --> h : w < ∑ x ∈ range n, size x + size n
    by_cases c : w < ∑ j ∈ range n, size j
    --> c : w < ∑ j ∈ range n, size j
    · exact (ih c).imp fun _ h => h.imp_left Nat.lt_succ_of_lt
    --> c : ¬w < ∑ j ∈ range n, size j
    · exact ⟨n, by simp, w - ∑ j ∈ range n, size j, by omega⟩

theorem run_lt (ha : a < n) (hb : b < size a) : ∑ j ∈ range a, size j + b < ∑ j ∈ range n, size j :=
  lt_of_lt_of_le (by rw [sum_range_succ]; omega) (sum_le_sum_of_subset (range_mono ha))

theorem up_labels_mono : Monotone up_labels := fun _ _ h => sum_le_sum_of_subset (range_mono h)

theorem stair_eq (n : ℕ) : up_stair n = ∑ j ∈ range n, (j + 1) := by
  simpa [up_stair, sum_range_succ', mul_comm] using (sum_range_id (n + 1)).symm

theorem stair_place_comm (i j : ℕ) : up_stair_place i j = up_stair_place j i := by
  simp only [up_stair_place, max_comm, min_comm]

/-- The place of an entry in a packed symmetric matrix. -/
theorem add_stair_place (a i j : ℕ) :
    (if j ≤ i then a + up_stair i + j else a + up_stair j + i) = a + up_stair_place i j := by
  rw [up_stair_place, ← add_assoc]
  --> ⊢ (if j ≤ i then a + up_stair i + j else a + up_stair j + i) = a + up_stair (max i j) + min i j
  split_ifs with h
  --> h : j ≤ i  ⊢ a + up_stair i + j = a + up_stair (max i j) + min i j
  exacts [by simp [h], by simp [le_of_not_ge h]]

theorem spoke_comm (a i j : ℕ) : up_spoke a i j = up_spoke a j i := by
  simp only [up_spoke, stair_place_comm]

/-- A place in a packed symmetric matrix gives back its row and its column. -/
theorem stair_spec (hj : j ≤ i) (hi : i < n) (hn : n ≤ up_labels (up_most 0) + up_most 0) :
    letI q := up_stair_place i j
    q < up_stair n ∧ up_stair_line q = i ∧ up_stair_column q = j := by
  have lt := Nat.lt_succ_of_le hj
  --> lt : j < i.succ
  simp only [up_stair_column, up_stair_line, up_stair_place, max_eq_left hj, min_eq_right hj,
    stair_eq, count_runs (· + 1) (hi.trans_le hn) lt, run_lt (· + 1) hi lt, Nat.add_sub_cancel_left,
    and_self]

/-- Decoding two degrees and an angle from one index. -/
theorem spoke_spec (hj : j ≤ i) (hi : i < up_most 0) (hb : b < up_angles) :
    letI q := up_spoke a i j + b
    up_spoke_index q 0 = a ∧ up_spoke_index q 1 = i ∧ up_spoke_index q 2 = j ∧
    q % up_angles = b := by
  have s := stair_spec hj hi le_add_self
  --> s : up_stair_place i j < up_stair (up_most 0) ∧ up_stair_line (up_stair_place i j) = i ∧ up_stair_column (up_stair_place i j) = j
  simp only [up_spoke_index, up_spoke, up_degree_pairs, digits_spec s.1, digits_spec hb, s]
  --> ⊢ (if True then a else if 0 = 1 then i else j) = a ∧ (if 1 = 0 then a else if True then i else j) = i ∧ (if 2 = 0 then a else if 2 = 1 then i else j) = j ∧ True
  simp

end Jellium.TwoSided.Sea

end Jellium.Upper.TwoSided.Sea.Packed

section Jellium.Upper.TwoSided.Sea.Setup

/-!
# The sea in the field of one dipole

The kick of a dipole is symmetric about its axis, and inversion conjugates it. So in a basis of the
sea with the same symmetries, its bilinear matrix is real and symmetric, and has one block for each
order `m`, which serves both the cosines (`t = 0`) and the sines (`t = 1`).

`AreMatrices` says what the stored matrices have to do with the kick. The functions after it are
made from them and from a few of their eigenvectors, and approximate the response of the sea.
-/

open MeasureTheory Finset Real Numerics Jellium.Kick Jellium.Math Jellium.Dipoles
open Complex (I)
open scoped Shortcuts ComplexConjugate ComplexInnerProductSpace

namespace Jellium.TwoSided.Sea

variable (b : ℕ → ℕ → ℕ → Orbital) (c : ℕ)

/-- The kick of problem `c`. -/
noncomputable def seaKick : Space → ℂ :=
  dipoleKick (series (c % 2)).eval (upright (up_dipole_length (c / 2)))

/-- The density of the sea that it acts on. -/
noncomputable def seaDensity : ℝ := up_filling (up_sea_of c) * up_sea

/-- Block `m` of the stored matrix of the kick minus 1 (`which = 0`), or of `T T* - 1`. -/
noncomputable def seaMatrix (which m i j : ℕ) : ℝ := wordValue (up_matrix which c m i j)

/-- Orbital `i` of order `m` is real if this is 1, and imaginary if it is -1. -/
noncomputable def parity (m i : ℕ) : ℝ := (-1) ^ (m + up_level i)

/-- The orbitals `b m t i` whose degrees are below `L` are orthonormal. -/
def AreOrthonormal (L : ℕ) : Prop :=
  ∀ {m t i n u j}, t < up_copies m → i < up_labels (L - m) → u < up_copies n →
    j < up_labels (L - n) → ⟪b m t i, b n u j⟫ = if (m = n ∧ t = u) ∧ i = j then 1 else 0

/-- The orbitals `b m t i` whose degrees are below `L` are orthonormal holes, and carry all of the
kick but its leak. -/
structure IsBasis (L : ℕ) : Prop where
  isKick : IsKick (seaKick c)
  inner_eq : AreOrthonormal b L
  hole (m t i) : fermiProj (seaOf c) (b m t i) = b m t i
  bar_eq {m t i} : t < up_copies m → i < up_labels (L - m) →
    bar (b m t i) = (parity m i : ℂ) • b m t i
  /-- The coordinates of the free holes at the two ends. -/
  inner_probe {m t i} {s : ℝ} : s = 1 ∨ s = -1 → t < up_copies m → i < up_labels (L - m) →
    ⟪freeHole (seaOf c) (onAxis (s * up_offset c)), b m t i⟫ =
      if m = 0 then up_free_hole c 0 i + s * I * up_free_hole c 1 i else 0
  /-- The kick doesn't mix the blocks. -/
  apart {m t i n u j} : t < up_copies m → i < up_labels (L - m) → u < up_copies n →
    j < up_labels (L - n) → ¬(m = n ∧ t = u) →
    pairing (b m t i) (mulOp (seaKick c · - 1) (b n u j)) = 0
  /-- Every computed element that is in range is accurate. -/
  kick {m t i j} : t < up_copies m → i < up_labels (L - m) → j < up_labels (L - m) →
    up_inside (up_element c m i j) = 1 →
    ‖pairing (b m t i) (mulOp (seaKick c · - 1) (b m t j)) - wordValue (up_element c m i j)‖ ≤
      up_element_error c
  /-- The Hilbert–Schmidt norm of the kick minus 1, on all the other holes. -/
  leak : √((∫ x, ‖seaKick c x - 1‖ ^ 2) * seaDensity c -
    ∑ m ∈ range L, ∑ t ∈ range (up_copies m), ∑ i ∈ range (up_labels (L - m)),
      ‖mulOp (seaKick c · - 1) (b m t i)‖ ^ 2) ≤ up_leak_beyond c L

/-- The matrices are stored for one such basis, and the vectors are tested in a larger one. -/
structure AreMatrices : Prop extends IsBasis b c (up_degrees c) where
  /-- The leak of the empty basis bounds the whole kick on this sea. -/
  empty : IsBasis b c 0
  /-- Its leak in the larger sea, which always has electrons, bounds the kick itself. -/
  whole : √((∫ x, ‖seaKick c x - 1‖ ^ 2) * up_sea) ≤ up_leak_in 0 c 0
  outer : IsBasis b c (up_outer c)
  le_outer : up_degrees c ≤ up_outer c
  /-- The angle of the kick is odd, and below `π / 2`. -/
  angle : ∃ f : Space → ℝ, Integrable f ∧ up_sea_swing c < π / 2 ∧
    ∀ x, seaKick c x = cis (f x) ∧ f (-x) = -f x ∧ |f x| ≤ up_sea_swing c
  stored {which m i j} : which < 2 → i < up_sector c m → j < up_sector c m →
    up_inside (up_matrix which c m i j) = 1 ∧ up_matrix 0 c m i j = up_element c m i j
  /-- The second matrix follows from the first. -/
  defect {m i j} : i < up_sector c m → j < up_sector c m →
    |seaMatrix c 1 m i j - (∑ k ∈ range (up_sector c m), seaMatrix c 0 m i k * seaMatrix c 0 m j k +
        (parity m i + parity m j) * seaMatrix c 0 m i j)| ≤
      5 * up_element_error c

/-- The assertion of `Vectors.py`, for one problem. -/
def VectorChecks : Prop :=
  up_vectors c < 250 ∧
  (up_most_excited c ≤ 0.3 ∧ up_first_order c ≤ 0.05 ∧ up_mode_error c ≤ 0.01) ∧
  (∀ v < up_vectors c,
    0 < up_schmidt c v v ∧ 5 / 6 ≤ |up_eigenvalue c v| ∧ |up_eigenvalue c v| < 1) ∧
  (∀ z < 6, up_vector_order c (up_vectors c + z) = 0) ∧
  ∀ v < up_vectors c + 6, up_vector_order c v < up_vector_orders c ∧
    ∀ i < up_vector_size c v, up_inside (up_vector_word c v i) = 1

namespace VectorChecks

variable {c} (h : VectorChecks c)
include h

theorem count_lt : up_vectors c < 250 := h.1

theorem most_excited_le : up_most_excited c ≤ 0.3 := h.2.1.1

theorem first_order_le : up_first_order c ≤ 0.05 := h.2.1.2.1

theorem mode_error_le : up_mode_error c ≤ 0.01 := h.2.1.2.2

theorem modes :
    ∀ v < up_vectors c,
      0 < up_schmidt c v v ∧ 5 / 6 ≤ |up_eigenvalue c v| ∧ |up_eigenvalue c v| < 1 := h.2.2.1

theorem extra_order : ∀ z < 6, up_vector_order c (up_vectors c + z) = 0 := h.2.2.2.1

theorem stored :
    ∀ v < up_vectors c + 6, up_vector_order c v < up_vector_orders c ∧
      ∀ i < up_vector_size c v, up_inside (up_vector_word c v i) = 1 := h.2.2.2.2

end VectorChecks

/-- Vector `v`, with a cosine or a sine. -/
noncomputable def seaVector (v t : ℕ) : Orbital :=
  ∑ i ∈ range (up_vector_size c v), (up_vector c v i : ℂ) • b (up_vector_order c v) t i

/-- The diagonal of a stored matrix, for the product `mul`. -/
noncomputable def matrixForm (which : ℕ) (mul : ℂ → ℂ → ℂ) (x : Space) : ℂ :=
  ∑ m ∈ range (up_degrees c), ∑ t ∈ range (up_copies m), ∑ i ∈ range (up_sector c m),
    ∑ j ∈ range (up_sector c m),
    seaMatrix c which m i j * mul ⟪fermiVec (seaOf c) x, b m t i⟫ ⟪fermiVec (seaOf c) x, b m t j⟫

/-- The diagonal of the first `n` vectors with the weights `w`, for the product `mul`. -/
noncomputable def vectorForm (n : ℕ) (w : ℕ → ℝ) (mul : ℂ → ℂ → ℂ) (x : Space) : ℂ :=
  ∑ v ∈ range n, ∑ t ∈ range (up_copies (up_vector_order c v)),
    w v * mul ⟪fermiVec (seaOf c) x, seaVector b c v t⟫ ⟪fermiVec (seaOf c) x, seaVector b c v t⟫

/-- The diagonal of what the first `n` vectors leave of `1 - T T*`. -/
noncomputable def restForm (n : ℕ) (x : Space) : ℂ :=
  -(matrixForm b c 1 (conj · * ·) x + vectorForm b c n (up_excited c) (conj · * ·) x)

/-- Our approximation to the transition density. -/
noncomputable def transitionForm (x : Space) : ℂ :=
  seaKick c x * (seaDensity c + matrixForm b c 0 (· * ·) x +
      vectorForm b c (up_vectors c) (up_mode_shift c) (· * ·) x) -
    seaDensity c + restForm b c (up_vectors c) x

/-- Multiply the real part by `w 0` and the imaginary part by `w 1`. -/
noncomputable def mix (w : ℕ → ℝ) (z : ℂ) : ℂ :=
  ((w 0 + w 1) / 2 : ℝ) * z + ((w 0 - w 1) / 2 : ℝ) * conj z

/-- A local field that excites nearly the same pairs as the kick. -/
noncomputable def localField (x : Space) : ℂ := mix (up_field_weight c) (seaKick c x - 1)

/-- The transition density, less half the response to the `localField`. -/
noncomputable def densityForm (x : Space) : ℂ :=
  transitionForm b c x - (seaDensity c * localField c x -
    mix (up_field_weight c) (conj (matrixForm b c 0 (· * ·) x))) / 2

/-- The mean and the half difference of two numbers add up to the larger modulus. -/
theorem mix_weights (w : ℕ → ℝ) (M : ℝ) :
    |(w 0 + w 1) / 2| * M + |(w 0 - w 1) / 2| * M = max |w 0| |w 1| * M := by
  rw [← add_mul]
  --> ⊢ (|(w 0 + w 1) / 2| + |(w 0 - w 1) / 2|) * M = max |w 0| |w 1| * M
  refine congrArg (· * M) (le_antisymm ?_ (max_le (le_of_eq_of_le (by ring_nf) (abs_add_le ..))
    (le_of_eq_of_le (by ring_nf) (abs_sub ..))))
  --> ⊢ |(w 0 + w 1) / 2| + |(w 0 - w 1) / 2| ≤ max |w 0| |w 1|
  obtain a | a := abs_choice ((w 0 + w 1) / 2) <;> obtain b | b := abs_choice ((w 0 - w 1) / 2) <;>
    linarith [abs_le.1 (le_max_left |w 0| |w 1|), abs_le.1 (le_max_right |w 0| |w 1|)]

theorem norm_mix_le {z : ℂ} {M : ℝ} (w : ℕ → ℝ) (h : ‖z‖ ≤ M) : ‖mix w z‖ ≤ max |w 0| |w 1| * M :=
  mix_weights w M ▸ norm_add_le_of_le (norm_mul_le_of_le (Complex.norm_real _).le h)
    (norm_mul_le_of_le (Complex.norm_real _).le (z.norm_conj ▸ h))

theorem up_sea_eq : up_sea = fermiKernel 1 0 := by
  rw [fermiKernel_zero zero_le_one, one_pow, up_sea]

theorem up_filling_mul (i : ℕ) : up_filling i * up_sea = fermiKernel (fermi i) 0 := by
  rw [up_filling_eq, up_sea_eq, ← fermiKernel_zero_eq_mul]

theorem seaDensity_eq : seaDensity c = fermiKernel (seaOf c) 0 := up_filling_mul _

theorem seaMatrix_comm (which m i j : ℕ) : seaMatrix c which m i j = seaMatrix c which m j i := by
  simp only [seaMatrix, up_matrix, stair_place_comm]

variable {b} in
/-- The orbitals form one block for each order and copy. -/
theorem AreOrthonormal.blocks {L : ℕ} (h : AreOrthonormal b L) :
    AreBlocks (slots (range L) up_copies) (up_labels <| L - ·.1) fun k => b k.1 k.2 := by
  intro ⟨⟨m, t⟩, i⟩ hp ⟨⟨n, u⟩, j⟩ hq
  --> m t i : ℕ;  hp : ⟨⟨m, t⟩, i⟩ ∈ slots (slots (range L) up_copies) fun x => up_labels (L - x.fst)
  --> n u j : ℕ;  hq : ⟨⟨n, u⟩, j⟩ ∈ slots (slots (range L) up_copies) fun x => up_labels (L - x.fst)
  --> ⊢ ⟪(fun p => (fun k => b k.fst k.snd) p.fst p.snd) ⟨⟨m, t⟩, i⟩, (fun p => (fun k => b k.fst k.snd) p.fst p.snd) ⟨⟨n, u⟩, j⟩⟫ = if ⟨⟨m, t⟩, i⟩ = ⟨⟨n, u⟩, j⟩ then 1 else 0
  simp only [slots, mem_sigma, mem_range] at hp hq
  --> hp : (m < L ∧ t < up_copies m) ∧ i < up_labels (L - m)
  --> hq : (n < L ∧ u < up_copies n) ∧ j < up_labels (L - n)
  simpa using h hp.1.2 hp.2 hq.1.2 hq.2

-- Left out here: 16 repetitive declarations (up_stride_eq, up_stride_start, continuous_azimuth, …, integral_realY_mul).
end Jellium.TwoSided.Sea
end Jellium.Upper.TwoSided.Sea.Setup
section Jellium.Upper.TwoSided.Sea.Profile
open MeasureTheory Real Finset Metric Numerics Jellium.Math Jellium.Kick Jellium.Dipoles
open Complex (I)
open scoped Shortcuts ComplexConjugate
namespace Jellium.TwoSided.Sea

/-- The unit vector with these polar angles. -/
noncomputable def bearing (θ φ : ℝ) : Space := !₂[sin θ * cos φ, sin θ * sin φ, cos θ]

/-- The angle about the axis. -/
noncomputable def longitude (x : Space) : ℝ := (x 0 + x 1 * I).arg

/-- The angle from the axis. -/
noncomputable def colatitude (x : Space) : ℝ := (x 2 + ‖x 0 + x 1 * I‖ * I).arg

/-- A profile, as a function that is symmetric about the axis. -/
noncomputable abbrev axial (f : ℝ → ℝ → ℂ) (x : Space) : ℂ := f ‖x‖ (colatitude x)

/-- A profile times a cosine or sine of order `m`. -/
noncomputable def revolve (m t : ℕ) (f : ℝ → ℝ → ℂ) (x : Space) : ℂ :=
  axial f x * azimuth m t (longitude x)

/-- `f` is a profile of order `m`. In the strips of widths `σ` and `η`, it grows like `M` times a
product of `k` orbitals of degree `L`. -/
structure IsProfile (σ η : ℝ) (L m k : ℕ) (M : ℝ) (f : ℝ → ℝ → ℂ) : Prop where
  /-- With its azimuthal factor, it is a continuous function of space. -/
  lift (α : ℝ) : ∃ F : Space → ℂ,
    Continuous F ∧ ∀ r θ φ : ℝ, F (r • bearing θ φ) = f r θ * cos (m * φ + α)
  mirror (r θ) : f (-r) θ = conj (f r θ)
  radial (θ) : HasExpType σ k M (f · θ)
  polar (r) : HasExpType η (k * L) M (f r)

/-- Outside the ball of radius `R`, the norm of `f` is at most `a`. -/
abbrev Fades (R : ℝ) (f : ℝ → ℝ → ℂ) (a : ℝ) : Prop :=
  NormLe (volume.restrict (ball 0 R)ᶜ) (axial f) a

/-- The sum over the grid whose radial rule is `q`. -/
noncomputable def gridSum (q : ℕ) (f : ℕ → ℕ → ℝ) : ℝ :=
  ∑ i ∈ range (up_half_size q), up_ball_layer q i * ∑ b ∈ range up_angles, up_solid_angle b * f i b

/-- The value of a profile at a node of the grid whose radial rule is `q`. -/
noncomputable abbrev atNode (q : ℕ) (f : ℝ → ℝ → ℂ) (i b : ℕ) : ℂ :=
  f (up_ball_radius q i) (up_half_angle up_polar b)

variable {σ η M M' N R a a' : ℝ} {L m n o k k' t u q : ℕ} {f g : ℝ → ℝ → ℂ} {F : Space → ℂ}

@[simp]
theorem norm_bearing (θ φ : ℝ) : ‖bearing θ φ‖ = 1 := by
  simp [bearing, EuclideanSpace.norm_eq, Fin.sum_univ_three, mul_pow, ← mul_add]

/-- A point, from its polar coordinates. -/
theorem polar_coordinates (x : Space) : ‖x‖ • bearing (colatitude x) (longitude x) = x := by
  have : ‖x‖ = ‖x 2 + ‖x 0 + x 1 * I‖ * I‖ := by
    rw [Complex.norm_add_mul_I, Complex.sq_norm, Complex.normSq_add_mul_I, add_comm]
    --> ⊢ ‖x‖ = √(x.ofLp 0 ^ 2 + x.ofLp 1 ^ 2 + x.ofLp 2 ^ 2)
    simp [EuclideanSpace.norm_eq, Fin.sum_univ_three]
  ext i
  --> i : Fin 3  ⊢ (‖x‖ • bearing (colatitude x) (longitude x)).ofLp i = x.ofLp i
  fin_cases i <;> simp [this, bearing, colatitude, longitude, ← mul_assoc]

theorem exists_bearing {ω : Space} (h : ‖ω‖ = 1) : ∃ θ φ, bearing θ φ = ω :=
  ⟨_, _, by simpa only [h, one_smul] using polar_coordinates ω⟩

theorem eq_of_bearing {G : ℝ → ℝ → ℝ → ℂ} (h : ∀ r θ φ : ℝ, F (r • bearing θ φ) = G r θ φ)
    (x : Space) : F x = G ‖x‖ (colatitude x) (longitude x) := by rw [← h, polar_coordinates]

theorem lt_copies_iff : t < up_copies m ↔ t < 2 ∧ (m = 0 → t = 0) := by rw [up_copies]; /-> ⊢ t < min m 1 + 1 ↔ t < 2 ∧ (m = 0 → t = 0) -/ omega

theorem lt_two_of_copies (h : t < up_copies m) : t < 2 := (lt_copies_iff.1 h).1

theorem azimuth_eq_sqrt (ht : t < 2) (φ : ℝ) :
    azimuth m t φ = √(up_copies m) * cos (m * φ - t * (π / 2)) := by
  rw [azimuth_eq ht, up_copies]; /-> ⊢ (if m = 0 then 1 else √2) * cos (↑m * φ - ↑t * (π / 2)) = √↑(min m 1 + 1) * cos (↑m * φ - ↑t * (π / 2)) -/ cases m <;> simp

@[simp]
theorem azimuth_zero_zero (φ : ℝ) : azimuth 0 0 φ = 1 := by simp [azimuth]

theorem revolve_zero_zero : revolve 0 0 f = axial f := by ext; /-> x✝ : Space  ⊢ revolve 0 0 f x✝ = axial f x✝ -/ simp [revolve]

/-- A normalised cosine or sine is at most `√2`. -/
theorem norm_azimuth_le (m t : ℕ) (φ : ℝ) : ‖(azimuth m t φ : ℂ)‖ ≤ 1.5 := by
  rw [Complex.norm_real, ← mul_one (1.5 : ℝ)]
  --> ⊢ ‖azimuth m t φ‖ ≤ 1.5 * 1
  apply norm_mul_le_of_le <;> split_ifs
  --> h✝ : m = 0  ⊢ ‖1‖ ≤ 1.5
  exacts [by norm_num, by norm_num [abs_of_nonneg, sqrt_le_iff], abs_cos_le_one _, abs_sin_le_one _]

theorem sum_azimuth_sq (m : ℕ) (φ : ℝ) :
    ∑ t ∈ range (up_copies m), azimuth m t φ ^ 2 = up_copies m := by
  cases m <;> simp [up_copies, azimuth, sum_range_succ, mul_pow, ← mul_add]

theorem integral_azimuths (ht : t < up_copies m) (hu : u < 2) :
    ∫ φ in -π..π, (azimuth m t φ * azimuth n u φ : ℂ) =
      if m = n ∧ t = u then (2 * π : ℂ) else 0 := by
  obtain ⟨h₁, h₂⟩ := lt_copies_iff.1 ht
  --> h₁ : t < 2;  h₂ : m = 0 → t = 0
  have := integral_azimuth_mul (m' := n) h₁ hu h₂ 0
  --> this : ∫ (α : ℝ) in -π..π, azimuth m t α * azimuth n u (α - 0) = if m = n then 2 * π * cos (↑m * 0 - (↑t - ↑u) * (π / 2)) else 0
  simp only [sub_zero] at this
  --> this : ∫ (α : ℝ) in -π..π, azimuth m t α * azimuth n u α = …
  simp only [← Complex.ofReal_mul, intervalIntegral.integral_ofReal, this]
  --> ⊢ ↑(if m = n then 2 * π * cos (↑m * 0 - (↑t - ↑u) * (π / 2)) else 0) = if m = n ∧ t = u then 2 * ↑π else 0
  by_cases e : m = n <;> interval_cases t <;> interval_cases u <;> simp [e]

/-- Different azimuthal factors are orthogonal on the sphere. -/
theorem integral_sphere_azimuths {g : ℝ → ℂ} (hF : Continuous F) (ht : t < up_copies m) (hu : u < 2)
    (e : ∀ θ φ, F (bearing θ φ) = g θ * (azimuth m t φ * azimuth n u φ)) :
    ∫ ω, F ω ∂sphereMeasure =
      (∫ c in -1..1, g (arccos c)) * if m = n ∧ t = u then (2 * π : ℂ) else 0 := by
  rw [integral_sphere hF, ← integral_azimuths ht hu, ← intervalIntegral.integral_mul_const]
  --> ⊢ ∫ (t : ℝ) in -1..1, ∫ (φ : ℝ) in -π..π, F (direction t φ) = ∫ (x : ℝ) in -1..1, g (arccos x) * ∫ (φ : ℝ) in -π..π, ↑(azimuth m t φ) * ↑(azimuth n u φ)
  refine intervalIntegral.integral_congr fun c hc => ?_
  --> c : ℝ;  hc : c ∈ Set.uIcc (-1) 1
  --> ⊢ ∫ (φ : ℝ) in -π..π, F (direction c φ) = g (arccos c) * ∫ (φ : ℝ) in -π..π, ↑(azimuth m t φ) * ↑(azimuth n u φ)
  rw [Set.uIcc_of_le (by simp)] at hc
  --> hc : c ∈ Set.Icc (-1) 1
  simp only [← intervalIntegral.integral_const_mul, ← e, bearing, sin_arccos, direction,
    cos_arccos hc.1 hc.2]

/-- Different azimuthal factors are orthogonal in space. -/
theorem integral_space_azimuths (hF : Continuous F) (hi : Integrable F) (ht : t < up_copies m)
    (hu : u < 2) (e : ∀ r θ φ : ℝ, F (r • bearing θ φ) = f r θ * (azimuth m t φ * azimuth n u φ)) :
    ∫ x, F x = (∫ r in .Ioi 0, r ^ 2 • ∫ c in -1..1, f r (arccos c)) *
      if m = n ∧ t = u then (2 * π : ℂ) else 0 := by
  rw [integral_spherical hi, ← integral_mul_const]
  --> ⊢ ∫ (r : ℝ) in Set.Ioi 0, r ^ 2 • ∫ (ω : Space), F (r • ω) ∂sphereMeasure = ∫ (a : ℝ) in Set.Ioi 0, (a ^ 2 • ∫ (c : ℝ) in -1..1, f a (arccos c)) * if m = n ∧ t = u then 2 * ↑π else 0
  congr 1 with r
  --> r : ℝ  ⊢ … = (r ^ 2 • ∫ (c : ℝ) in -1..1, f r (arccos c)) * if m = n ∧ t = u then 2 * ↑π else 0
  rw [integral_sphere_azimuths (by fun_prop) ht hu (e r), smul_mul_assoc]

/-- A rule for the polar angle, on one sphere. -/
theorem IsHalfRule.norm_sphere_sub_le (h : IsHalfRule q) {g : ℝ → ℂ} (hF : Continuous F)
    (mirror : ∀ ω, F (-ω) = conj (F ω)) (ht : t < up_copies m)
    (e : ∀ θ φ, F (bearing θ φ) = g θ * (azimuth m t φ * azimuth m t φ)) (hg : HasExpType η N M g)
    (hN : 0 ≤ N) :
    ‖(∫ ω, F ω ∂sphereMeasure) - (∑ b ∈ range (up_half_size q),
        4 * π * up_half_weight q b * (g (up_half_angle q b)).re : ℝ)‖ ≤
      M * up_half_error q η N := by
  have t₂ := lt_two_of_copies ht
  --> t₂ : t < 2
  obtain ⟨φ, hφ⟩ : ∃ φ, azimuth m t φ ≠ 0 := by
    by_contra! H
    --> H : ∀ (φ : ℝ), azimuth m t φ = 0  ⊢ False
    simpa [H] using integral_azimuths (n := m) ht t₂
  -- The angles `(-θ, φ + π)` give the same point, so `g` is even. Inversion relates the two halves
  -- of the meridian.
  have even (θ) : g (-θ) = g θ := by
    have : azimuth m t (φ + π) = (-1) ^ m * azimuth m t φ := by
      simp only [azimuth_eq t₂, mul_add, add_sub_right_comm, cos_add_nat_mul_pi, mul_left_comm]
    simpa [e, this, mul_mul_mul_comm ((-1 : ℂ) ^ m), ← mul_pow, hφ] using
      congrArg F (show bearing (-θ) (φ + π) = bearing θ φ by simp [bearing])
  have turn (θ) : g (θ + π) = conj (g θ) := by
    simpa [e, mirror, hφ] using
      congrArg F (show bearing (θ + π) φ = -bearing θ φ by ext i; /-> i : Fin 3  ⊢ (bearing (θ + π) φ).ofLp i = (-bearing θ φ).ofLp i -/ fin_cases i <;> simp [bearing])
  refine le_of_eq_of_le (congrArg _ ?_)
    (h.norm_ruleDefect_le hg hN even fun θ => by simp [two_mul, ← add_assoc, turn])
  --> ⊢ … = 2 * ↑π * ruleDefect q g
  rw [integral_sphere_azimuths hF ht t₂ e, ite_eq_left ⟨rfl, rfl⟩, ruleDefect, mul_sub, mul_comm,
    mul_sum, Complex.ofReal_sum]
  --> ⊢ (2 * ↑π * ∫ (c : ℝ) in -1..1, g (arccos c)) - ∑ i ∈ range (up_half_size q), ↑(4 * π * up_half_weight q i * (g (up_half_angle q i)).re) = (2 * ↑π * ∫ (t : ℝ) in -1..1, g (arccos t)) - ∑ i ∈ range (up_half_size q), 2 * ↑π * (↑(up_half_weight q i) * (g (up_half_angle q i) + g (π - up_half_angle q i)))
  refine congrArg _ (sum_congr rfl fun b _ => ?_)
  --> b : ℕ;  x✝ : b ∈ range (up_half_size q)
  --> ⊢ ↑(4 * π * up_half_weight q b * (g (up_half_angle q b)).re) = 2 * ↑π * (↑(up_half_weight q b) * (g (up_half_angle q b) + g (π - up_half_angle q b)))
  rw [sub_eq_neg_add, turn, even, Complex.add_conj]
  --> ⊢ … = 2 * ↑π * (↑(up_half_weight q b) * ↑(2 * (g (up_half_angle q b)).re))
  push_cast; /-> ⊢ 4 * ↑π * ↑(up_half_weight q b) * ↑(g (up_half_angle q b)).re = 2 * ↑π * (↑(up_half_weight q b) * (2 * ↑(g (up_half_angle q b)).re)) -/ ring

namespace IsProfile

theorem const (hσ : 0 < σ) (hη : 0 < η) (ha : 0 ≤ a) : IsProfile σ η L 0 0 a fun _ _ => a :=
  ⟨fun α => ⟨fun _ => a * cos α, continuous_const, by simp⟩, by simp,
    fun _ => (HasExpType.const hσ le_rfl).mono (by simp) (Complex.norm_of_nonneg ha).le,
    fun _ => (HasExpType.const hη le_rfl).mono (by simp) (Complex.norm_of_nonneg ha).le⟩

/-- Profiles of the same order can be added, and so can the bounds on their growth. -/
theorem sum {f : ℕ → ℝ → ℝ → ℂ} {M : ℕ → ℝ} (hσ : 0 < σ) (hη : 0 < η)
    (h : ∀ i < n, IsProfile σ η L m k (M i) (f i)) :
    IsProfile σ η L m k (∑ i ∈ range n, M i) fun r θ => ∑ i ∈ range n, f i r θ := by
  simp only [← mem_range] at h
  --> h : ∀ i ∈ range n, IsProfile σ η L m k (M i) (f i)
  refine ⟨fun α => ?_, fun r θ => ?_, fun θ => .sum hσ fun i hi => (h i hi).radial θ,
    fun r => .sum hη fun i hi => (h i hi).polar r⟩
  --> α : ℝ
  --> ⊢ ∃ F, Continuous F ∧ ∀ (r θ φ : ℝ), F (r • bearing θ φ) = (∑ i ∈ range n, f i r θ) * ↑(cos (↑m * φ + α))
  · choose! F hF e using fun i hi => (h i hi).lift α
    --> F : ℕ → Space → ℂ;  hF : ∀ i ∈ range n, Continuous (F i)
    --> e : ∀ i ∈ range n, ∀ (r θ φ : ℝ), F i (r • bearing θ φ) = f i r θ * ↑(cos (↑m * φ + α))
    exact ⟨_, continuous_finsetSum _ hF, fun r θ φ =>
      (sum_congr rfl fun i hi => e i hi r θ φ).trans (sum_mul ..).symm⟩
  --> r θ : ℝ  ⊢ ∑ i ∈ range n, f i (-r) θ = (starRingEnd ℂ) (∑ i ∈ range n, f i r θ)
  · exact (sum_congr rfl fun i hi => (h i hi).mirror r θ).trans (map_sum ..).symm

/-- A profile for all strips grows from its bound at the real points. -/
theorem of_forall (hσ : 0 < σ) (hη : 0 < η) (h : ∀ τ, 0 < τ → IsProfile τ τ L m k M' f)
    (le : ∀ r θ, ‖f r θ‖ ≤ M) : IsProfile σ η L m k M f :=
  ⟨(h σ hσ).1, (h σ hσ).2, fun θ => .of_forall hσ (fun τ hτ => (h τ hτ).3 θ) (le · θ),
    fun r => .of_forall hη (fun τ hτ => (h τ hτ).4 r) (le r)⟩

variable (h : IsProfile σ η L m k M f)
include h

theorem norm_le (r θ : ℝ) : ‖f r θ‖ ≤ M := (h.polar r).norm_le θ

theorem nonneg : 0 ≤ M := (h.polar 0).nonneg

theorem congr (e : ∀ r θ, f r θ = g r θ) : IsProfile σ η L m k M g := funext₂ e ▸ h

theorem mono (hk : k ≤ k') (hM : M ≤ M') : IsProfile σ η L m k' M' f :=
  ⟨h.1, h.2, fun θ => (h.3 θ).mono (mod_cast hk) hM, fun r => (h.4 r).mono (by gcongr) hM⟩

/-- Since the strip is finite, the size can pay for a part of the degree. -/
theorem lower (hη : 0 < η) (l : ℕ) : IsProfile σ η l m k (exp (k * (L - l : ℕ) * η) * M) f := by
  have := h.nonneg
  --> this : 0 ≤ M
  refine ⟨h.1, h.2,
    fun θ => (h.3 θ).mono le_rfl (le_mul_of_one_le_left this (one_le_exp (by positivity))),
    fun r => Strip.mono (h.4 r) fun z hz => ?_⟩
  --> r : ℝ;  z : ℂ;  hz : |z.im| < η
  --> ⊢ M * rexp (↑k * ↑L * |z.im|) ≤ rexp (↑k * ↑(L - l) * η) * M * rexp (↑k * ↑l * |z.im|)
  have : (L : ℝ) ≤ (L - l : ℕ) + l := mod_cast le_tsub_add
  grw [this, ← hz, mul_add, add_mul, exp_add, mul_left_comm, ← mul_assoc]

theorem add (h' : IsProfile σ η L m k M' g) :
    IsProfile σ η L m k (M + M') fun r θ => f r θ + g r θ := by
  refine ⟨fun α => ?_, by simp [h.2, h'.2], fun θ => (h.3 θ).add (h'.3 θ),
    fun r => (h.4 r).add (h'.4 r)⟩
  --> α : ℝ
  --> ⊢ ∃ F, Continuous F ∧ ∀ (r θ φ : ℝ), F (r • bearing θ φ) = (f r θ + g r θ) * ↑(cos (↑m * φ + α))
  obtain ⟨⟨F, hF, e⟩, G, hG, e'⟩ := And.intro (h.1 α) (h'.1 α)
  --> F : Space → ℂ;  hF : Continuous F
  --> e : ∀ (r θ φ : ℝ), F (r • bearing θ φ) = f r θ * ↑(cos (↑m * φ + α));  G : Space → ℂ
  --> hG : Continuous G;  e' : ∀ (r θ φ : ℝ), G (r • bearing θ φ) = g r θ * ↑(cos (↑m * φ + α))
  exact ⟨_, hF.add hG, by simp [e, e', add_mul]⟩

theorem real_mul (a : ℝ) : IsProfile σ η L m k (|a| * M) fun r θ => a * f r θ :=
  ⟨fun α => (h.1 α).elim fun F hF => ⟨_, hF.1.const_mul a, by simp [hF.2, mul_assoc]⟩,
    by simp [h.2], fun θ => (h.3 θ).real_mul a, fun r => (h.4 r).real_mul a⟩

theorem sub (h' : IsProfile σ η L m k M' g) :
    IsProfile σ η L m k (M + M') fun r θ => f r θ - g r θ := by
  simpa [sub_eq_add_neg] using h.add (h'.real_mul (-1))

theorem conjugate : IsProfile σ η L m k M fun r θ => conj (f r θ) :=
  ⟨fun α => (h.1 α).elim fun F hF => ⟨_, hF.1.star, by simp [hF.2, -Complex.ofReal_cos]⟩,
    by simp [h.2], fun θ => (h.3 θ).conjugate, fun r => (h.4 r).conjugate⟩

theorem mix (w : ℕ → ℝ) : IsProfile σ η L m k (max |w 0| |w 1| * M) fun r θ => mix w (f r θ) :=
  mix_weights w M ▸ (h.real_mul _).add (h.conjugate.real_mul _)

/-- A product is a profile for the sum of the orders, and also for their difference. -/
theorem mul (h' : IsProfile σ η L n k' M' g) (ho : o = m + n ∨ o = up_apart m n) :
    IsProfile σ η L o (k + k') (M * M') fun r θ => f r θ * g r θ := by
  refine ⟨fun α => ?_, by simp [h.2, h'.2], fun θ => by simpa using (h.3 θ).mul (h'.3 θ),
    fun r => by simpa [add_mul] using (h.4 r).mul (h'.4 r)⟩
  --> α : ℝ  ⊢ ∃ F, Continuous F ∧ ∀ (r θ φ : ℝ), F (r • bearing θ φ) = f r θ * g r θ * ↑(cos (↑o * φ + α))
  obtain ⟨β, s, e⟩ : ∃ β s : ℝ, ∀ φ,
      cos (o * φ + α) = cos (m * φ + β) * cos (n * φ) + s * (sin (m * φ + β) * sin (n * φ)) := by
    obtain rfl | rfl | rfl : o = m + n ∨ m = o + n ∨ n = o + m := by rw [up_apart] at ho; /-> ho : o = m + n ∨ o = m - n + (n - m) -/ omega
    --> ⊢ ∃ β s, ∀ (φ : ℝ), cos (↑(m + n) * φ + α) = …
    · exact ⟨α, -1, fun φ => by rw [neg_one_mul, ← sub_eq_add_neg, ← cos_add]; push_cast; /-> φ : ℝ  ⊢ cos ((↑m + ↑n) * φ + α) = cos (↑m * φ + α + ↑n * φ) -/ ring_nf⟩
    --> ⊢ ∃ β s, ∀ (φ : ℝ), cos (↑o * φ + α) = cos (↑(o + n) * φ + β) * cos (↑n * φ) + s * (sin (↑(o + n) * φ + β) * sin (↑n * φ))
    · exact ⟨α, 1, fun φ => by rw [one_mul, ← cos_sub]; push_cast; /-> φ : ℝ  ⊢ cos (↑o * φ + α) = cos ((↑o + ↑n) * φ + α - ↑n * φ) -/ ring_nf⟩
    --> ⊢ ∃ β s, ∀ (φ : ℝ), cos (↑o * φ + α) = cos (↑m * φ + β) * cos (↑(o + m) * φ) + s * (sin (↑m * φ + β) * sin (↑(o + m) * φ))
    · exact ⟨-α, 1, fun φ => by rw [one_mul, ← cos_sub, ← cos_neg]; push_cast; /-> φ : ℝ  ⊢ cos (-(↑o * φ + α)) = cos (↑m * φ + -α - (↑o + ↑m) * φ) -/ ring_nf⟩
  choose F hF eF using h.1
  --> F : ℝ → Space → ℂ;  hF : ∀ (α : ℝ), Continuous (F α)
  --> eF : ∀ (α r θ φ : ℝ), F α (r • bearing θ φ) = f r θ * ↑(cos (↑m * φ + α))
  choose G hG eG using h'.1
  --> G : ℝ → Space → ℂ;  hG : ∀ (α : ℝ), Continuous (G α)
  --> eG : ∀ (α r θ φ : ℝ), G α (r • bearing θ φ) = g r θ * ↑(cos (↑n * φ + α))
  refine ⟨fun x => F β x * G 0 x + s * (F (β + π / 2) x * G (π / 2) x), by fun_prop,
    fun r θ φ => ?_⟩
  --> r θ φ : ℝ
  --> ⊢ (fun x => F β x * G 0 x + ↑s * (F (β + π / 2) x * G (π / 2) x)) (r • bearing θ φ) = f r θ * g r θ * ↑(cos (↑o * φ + α))
  simp only [eF, eG, e, ← add_assoc, cos_add_pi_div_two, add_zero]
  --> ⊢ f r θ * ↑(cos (↑m * φ + β)) * (g r θ * ↑(cos (↑n * φ))) + ↑s * (f r θ * ↑(-sin (↑m * φ + β)) * (g r θ * ↑(-sin (↑n * φ)))) = f r θ * g r θ * ↑(cos (↑m * φ + β) * cos (↑n * φ) + s * (sin (↑m * φ + β) * sin (↑n * φ)))
  push_cast; /-> ⊢ f r θ * Complex.cos (↑m * ↑φ + ↑β) * (g r θ * Complex.cos (↑n * ↑φ)) + ↑s * (f r θ * -Complex.sin (↑m * ↑φ + ↑β) * (g r θ * -Complex.sin (↑n * ↑φ))) = f r θ * g r θ * (Complex.cos (↑m * ↑φ + ↑β) * Complex.cos (↑n * ↑φ) + ↑s * (Complex.sin (↑m * ↑φ + ↑β) * Complex.sin (↑n * ↑φ))) -/ ring

/-- The product of two profiles of the same order is one of order 0. -/
theorem pair (h' : IsProfile σ η L m k' M' g) :
    IsProfile σ η L 0 (k + k') (M * M') fun r θ => f r θ * g r θ :=
  h.mul h' (by simp [up_apart])

/-- A revolved profile is continuous, even on the axis. -/
theorem revolve_spec (ht : t < 2) :
    Continuous (revolve m t f) ∧
    ∀ r θ φ : ℝ, revolve m t f (r • bearing θ φ) = f r θ * azimuth m t φ := by
  obtain ⟨F, hF, e⟩ := h.1 (-(t * (π / 2)))
  --> F : Space → ℂ;  hF : Continuous F
  --> e : ∀ (r θ φ : ℝ), F (r • bearing θ φ) = f r θ * ↑(cos (↑m * φ + -(↑t * (π / 2))))
  replace e (r θ φ : ℝ) : √(up_copies m) * F (r • bearing θ φ) = f r θ * azimuth m t φ := by
    rw [e, azimuth_eq_sqrt ht, Complex.ofReal_mul, mul_left_comm, sub_eq_add_neg]
  rw [← show _ = revolve m t f from funext (eq_of_bearing (F := (√(up_copies m) * F ·)) e)]
  --> ⊢ (Continuous fun x => ↑√↑(up_copies m) * F x) ∧ ∀ (r θ φ : ℝ), (fun x => ↑√↑(up_copies m) * F x) (r • bearing θ φ) = f r θ * ↑(azimuth m t φ)
  exact ⟨by fun_prop, e⟩

theorem revolve_neg (ht : t < 2) (x : Space) : revolve m t f (-x) = conj (revolve m t f x) := by
  rw [← polar_coordinates x]
  --> ⊢ revolve m t f (-(‖x‖ • bearing (colatitude x) (longitude x))) = (starRingEnd ℂ) (revolve m t f (‖x‖ • bearing (colatitude x) (longitude x)))
  simp only [← neg_smul, (h.revolve_spec ht).2, h.2, map_mul, Complex.conj_ofReal]

/-- The growth of a revolved profile along each ray. -/
theorem hasExpType_revolve (ht : t < 2) {ω : Space} (hω : ‖ω‖ = 1) :
    HasExpType σ k (1.5 * M) fun r => revolve m t f (r • ω) := by
  obtain ⟨θ, φ, rfl⟩ := exists_bearing hω
  --> θ φ : ℝ;  hω : ‖bearing θ φ‖ = 1
  --> ⊢ HasExpType σ (↑k) (1.5 * M) fun r => revolve m t f (r • bearing θ φ)
  exact ((h.3 θ).const_mul (norm_azimuth_le m t φ)).congr
    fun r => by rw [(h.revolve_spec ht).2, mul_comm]

theorem measurable : Measurable (axial f) := by
  obtain ⟨F, hF, e⟩ := h.1 0
  --> F : Space → ℂ;  hF : Continuous F
  --> e : ∀ (r θ φ : ℝ), F (r • bearing θ φ) = f r θ * ↑(cos (↑m * φ + 0))
  rw [show axial f = fun x => F (‖x‖ • bearing (colatitude x) 0) by ext; /-> x✝ : Space  ⊢ axial f x✝ = F (‖x✝‖ • bearing (colatitude x✝) 0) -/ simp [e]]
  --> ⊢ Measurable fun x => F (‖x‖ • bearing (colatitude x) 0)
  exact hF.measurable.comp (measurable_norm.smul
    ((show Continuous (bearing · 0) by unfold bearing; fun_prop).measurable.comp
      (Complex.measurable_arg.comp (by fun_prop))))

theorem fades_mul (hg : Fades R g a) : Fades R (fun r θ => f r θ * g r θ) (M * a) :=
  hg.of_le (h.measurable.aestronglyMeasurable.mul hg.1.aestronglyMeasurable) h.nonneg
    fun _ => norm_mul_le_of_le (h.norm_le ..) le_rfl

theorem normLe_revolve (ht : t < 2) (hf : Fades R f a) :
    NormLe (volume.restrict (ball 0 R)ᶜ) (revolve m t f) (1.5 * a) :=
  hf.of_le (h.revolve_spec ht).1.aestronglyMeasurable (by norm_num) fun _ =>
    (norm_mul_le_of_le le_rfl (norm_azimuth_le ..)).trans_eq (mul_comm ..)

end IsProfile

theorem fades_real_mul (h : Fades R f a) (c : ℝ) : Fades R (fun r θ => c * f r θ) (|c| * a) :=
  h.const_mul (Complex.norm_real c).le

theorem fades_mix (h : Fades R f a) (w : ℕ → ℝ) :
    Fades R (fun r θ => mix w (f r θ)) (max |w 0| |w 1| * a) :=
  mix_weights w a ▸ (fades_real_mul h _).add (h.conjugate.const_mul (Complex.norm_real _).le)

theorem fades_sum {f : ℕ → ℝ → ℝ → ℂ} {a : ℕ → ℝ} (h : ∀ i < n, Fades R (f i) (a i)) :
    Fades R (fun r θ => ∑ i ∈ range n, f i r θ) (∑ i ∈ range n, a i) :=
  .sum fun i hi => h i (mem_range.1 hi)

theorem IsProfile.axial_spec (h : IsProfile σ η L 0 k M f) :
    Continuous (axial f) ∧ ∀ r θ φ : ℝ, axial f (r • bearing θ φ) = f r θ := by
  simpa only [revolve_zero_zero, azimuth_zero_zero, Complex.ofReal_one, mul_one] using
    h.revolve_spec two_pos

/-- **The error of the grid**, for the integral of a product over all space. -/
theorem IsProfile.cubature (hq : IsHalfRule q) (hp : IsHalfRule up_polar)
    (h : IsProfile (up_ball_strip q) η L 0 k M fun r θ => f r θ * g r θ)
    (hf : Fades (up_extent q) f a) (hg : Fades (up_extent q) g a') :
    Integrable (fun x => axial f x * axial g x) ∧
    ‖(∫ x, axial f x * axial g x) - gridSum q fun i b => (atNode q f i b * atNode q g i b).re‖ ≤
      M * (up_ball_error q k + up_ball_layers q * up_half_error up_polar η (k * L)) + a * a' := by
  obtain ⟨hc, e⟩ := h.axial_spec
  --> hc : Continuous (axial fun r θ => f r θ * g r θ)
  --> e : ∀ (r θ φ : ℝ), axial (fun r θ => f r θ * g r θ) (r • bearing θ φ) = f r θ * g r θ
  have hi := (integrableOn_ball (R := up_extent q) hc).union (hf.integrable_mul hg)
  --> hi : IntegrableOn (axial fun r θ => f r θ * g r θ) (ball 0 (up_extent q) ∪ (ball 0 (up_extent q))ᶜ) volume
  rw [Set.union_compl_self, integrableOn_univ] at hi
  --> hi : Integrable (axial fun r θ => f r θ * g r θ) volume
  refine ⟨hi, ?_⟩
  -- Outside the ball we use Cauchy–Schwarz. Inside it come the radial rule, and then the polar rule
  -- on each sphere.
  --> ⊢ ‖(∫ (x : Space), axial f x * axial g x) - ↑(gridSum q fun i b => (atNode q f i b * atNode q g i b).re)‖ ≤ M * (up_ball_error q ↑k + up_ball_layers q * up_half_error up_polar η (↑k * ↑L)) + a * a'
  rw [← integral_add_compl (s := ball 0 (up_extent q)) measurableSet_ball hi, add_sub_right_comm,
    mul_add]
  --> ⊢ ‖(∫ (x : Space) in ball 0 (up_extent q), axial (fun r θ => f r θ * g r θ) x) - … + ∫ (x : Space) in (ball 0 (up_extent q))ᶜ, axial (fun r θ => f r θ * g r θ) x‖ ≤ M * up_ball_error q ↑k + M * (up_ball_layers q * up_half_error up_polar η (↑k * ↑L)) + a * a'
  refine norm_add_le_of_le ((norm_sub_le_norm_sub_add_norm_sub _ _ _).trans
    (add_le_add (hq.norm_sub_ballSum hc k.cast_nonneg fun ω hω => ?_) ?_)) (hf.norm_integral_le hg)
  --> ω : Space;  hω : ‖ω‖ = 1
  --> ⊢ HasExpType (up_ball_strip q) (↑k) M fun r => axial (fun r θ => f r θ * g r θ) (r • ω)
  · obtain ⟨θ, φ, rfl⟩ := exists_bearing hω
    --> θ φ : ℝ;  hω : ‖bearing θ φ‖ = 1
    --> ⊢ HasExpType (up_ball_strip q) (↑k) M fun r => axial (fun r θ => f r θ * g r θ) (r • bearing θ φ)
    exact (h.radial θ).congr fun r => (e r θ φ).symm
  --> ⊢ ‖ballSum q (axial fun r θ => f r θ * g r θ) - …‖ ≤ …
  · rw [ballSum, gridSum, Complex.ofReal_sum, ← sum_sub_distrib, mul_left_comm, up_ball_layers,
      sum_mul]
    --> ⊢ ‖∑ x ∈ range (up_half_size q), (↑(up_ball_layer q x) * ∫ (ω : Space), axial (fun r θ => f r θ * g r θ) (up_ball_radius q x • ω) ∂sphereMeasure - ↑(up_ball_layer q x * ∑ b ∈ range up_angles, up_solid_angle b * (atNode q f x b * atNode q g x b).re))‖ ≤ ∑ i ∈ range (up_half_size q), up_ball_layer q i * (M * up_half_error up_polar η (↑k * ↑L))
    refine norm_sum_le_of_le _ fun i hi => ?_
    --> i : ℕ;  hi : i ∈ range (up_half_size q)
    --> ⊢ ‖↑(up_ball_layer q i) * ∫ (ω : Space), axial (fun r θ => f r θ * g r θ) (up_ball_radius q i • ω) ∂sphereMeasure - ↑(up_ball_layer q i * ∑ b ∈ range up_angles, up_solid_angle b * (atNode q f i b * atNode q g i b).re)‖ ≤ …
    rw [Complex.ofReal_mul, ← mul_sub]
    --> ⊢ ‖↑(up_ball_layer q i) * (… - ↑(∑ b ∈ range up_angles, …))‖ ≤ …
    have := hp.norm_sphere_sub_le (m := 0) (t := 0)
      (hc.comp' (continuous_const_smul (up_ball_radius q i)))
      (fun ω => by simpa only [revolve_zero_zero, smul_neg] using h.revolve_neg two_pos _)
      (Nat.succ_pos _) (fun θ φ => (e ..).trans (by simp)) (h.polar (up_ball_radius q i))
      (by positivity)
    --> this : ‖∫ (ω : Space), axial (fun r θ => f r θ * g r θ) (up_ball_radius q i • ω) ∂sphereMeasure - ↑(∑ b ∈ range (up_half_size up_polar), 4 * π * up_half_weight up_polar b * (f (up_ball_radius q i) (up_half_angle up_polar b) * g (up_ball_radius q i) (up_half_angle up_polar b)).re)‖ ≤ M * up_half_error up_polar η (↑k * ↑L)
    exact norm_mul_le_of_le (Complex.norm_of_nonneg (hq.ball_layer_nonneg hi)).le this

section

variable {η r M Y : ℝ}

/-- A meridian at complex angles stays in a tube, so a bound there serves the polar rule. -/
theorem hasExpType_meridian_of_tube {G : ComplexPoint → ℂ} (hG : Differentiable ℂ G) (hη : 0 < η)
    (h : ∀ p : ComplexPoint, ‖p.im‖ ≤ Y * sinh η → ‖G p‖ ≤ M) (hr : |r| ≤ Y) (φ : ℝ) :
    HasExpType η 0 M fun θ => G (ofSpace (r • bearing θ φ)) := by
  let P (z : ℂ) := z.cos • ofSpace (r • bearing 0 φ) + z.sin • ofSpace (r • bearing (π / 2) φ)
  have e (z) : (P z).re = (r * cosh z.im) • bearing z.re φ ∧
      (P z).im = (r * sinh z.im) • bearing (z.re + π / 2) φ := by
    simp only [P, Complex.sin_eq z, Complex.cos_eq z]
    norm_cast
    --> ⊢ ((↑(cos z.re * cosh z.im) - ↑(sin z.re * sinh z.im) * I) • ofSpace (r • bearing 0 φ) + (↑(sin z.re * cosh z.im) + ↑(cos z.re * sinh z.im) * I) • ofSpace (r • bearing (π / 2) φ)).re = (r * cosh z.im) • bearing z.re φ ∧ ((↑(cos z.re * cosh z.im) - ↑(sin z.re * sinh z.im) * I) • ofSpace (r • bearing 0 φ) + (↑(sin z.re * cosh z.im) + ↑(cos z.re * sinh z.im) * I) • ofSpace (r • bearing (π / 2) φ)).im = …
    constructor <;> ext i <;>
      simp only [ComplexPoint.re, ComplexPoint.im, ofSpace, Pi.add_apply, Pi.smul_apply,
        smul_eq_mul, Complex.add_re, Complex.add_im, Complex.re_mul_ofReal, Complex.im_mul_ofReal,
        ← Complex.mk_eq_add_mul_I, sub_eq_add_neg, ← neg_mul _ Complex.I, ← Complex.ofReal_neg] <;>
      fin_cases i <;> simp [bearing, sin_add, cos_add] <;> ring
  refine Strip.of_entire (g := fun z => G (P z)) hη (by simp only [P]; /-> ⊢ Differentiable ℂ fun z => G (Complex.cos z • ofSpace (r • bearing 0 φ) + Complex.sin z • ofSpace (r • bearing (π / 2) φ)) -/ fun_prop)
    (fun θ => congrArg G (ComplexPoint.ext (by simp [e]) (by simp [e])))
    fun z hz => (h _ ?_).trans (by simp)
  --> z : ℂ;  hz : |z.im| < η  ⊢ ‖(P z).im‖ ≤ Y * sinh η
  rw [(e z).2, norm_smul, norm_bearing, mul_one]
  --> ⊢ ‖r * sinh z.im‖ ≤ Y * sinh η
  exact norm_mul_le_of_le hr ((abs_sinh _).trans_le (sinh_le_sinh.2 hz.le))

end

end Jellium.TwoSided.Sea

end Jellium.Upper.TwoSided.Sea.Profile

section Jellium.Upper.TwoSided.Sea.Dilated

/-!
# Orbitals of the smaller sea

A dilation is unitary, and takes the sea with the Fermi momentum 1 to any other that isn't empty. So
one basis serves for both seas. For an empty sea, we let it take every orbital to zero.
-/

open MeasureTheory Real Jellium.Kick Jellium.Math
open scoped Shortcuts ComplexConjugate ComplexInnerProductSpace

namespace Jellium.Kick.Fermi

variable (kF : Fermi) {v : Orbital} {f : Space → ℂ}

/-- The factor that keeps a dilated function normalised. -/
noncomputable def root : ℝ := √((kF : ℝ) ^ 3)

theorem root_mul_root : kF.root * kF.root = (kF : ℝ) ^ 3 := mul_self_sqrt (pow_nonneg kF.nonneg 3)

theorem root_eq : kF.root = kF * √kF := by
  rw [root, pow_succ, Real.sqrt_mul (sq_nonneg _), Real.sqrt_sq kF.nonneg]

/-- A function, stretched by `1 / kF`. -/
noncomputable def stretch (f : Space → ℂ) (x : Space) : ℂ := kF.root * f ((kF : ℝ) • x)

theorem stretch_eq_zero {kF : Fermi} (h : (kF : ℝ) = 0) : kF.stretch f = 0 := by
  ext; /-> x✝ : Space  ⊢ kF.stretch f x✝ = 0 x✝ -/ simp [stretch, root, h]

theorem stretch_eq_self {kF : Fermi} (h : (kF : ℝ) = 1) : kF.stretch f = f := by
  ext; /-> x✝ : Space  ⊢ kF.stretch f x✝ = f x✝ -/ simp [stretch, root, h]

theorem memLp_stretch (h : MemLp f 2) : MemLp (kF.stretch f) 2 := by
  obtain empty | full := eq_or_ne (kF : ℝ) 0
  --> empty : ↑kF = 0
  · exact stretch_eq_zero empty ▸ .zero
  --> full : ↑kF ≠ 0
  refine .const_mul (MemLp.comp_of_map (g := f) ?_ (by fun_prop)) _
  --> ⊢ MemLp f 2 (Measure.map (HSMul.hSMul ↑kF) volume)
  rw [Measure.map_addHaar_smul _ full]
  --> ⊢ MemLp f 2 (ENNReal.ofReal |(↑kF ^ Module.finrank ℝ Space)⁻¹| • volume)
  exact h.smul_measure ENNReal.ofReal_ne_top

/-- An orbital, stretched by `1 / kF`. -/
noncomputable def dilate (v : Orbital) : Orbital :=
  (Orbital.exists_toFun_eq (kF.memLp_stretch v.memLp)).choose

theorem toFun_dilate (h : v.toFun =ᵐ[volume] f) : (kF.dilate v).toFun =ᵐ[volume] kF.stretch f := by
  refine (Orbital.exists_toFun_eq (kF.memLp_stretch v.memLp)).choose_spec.trans ?_
  --> ⊢ kF.stretch v.toFun =ᵐ[volume] kF.stretch f
  obtain empty | full := eq_or_ne (kF : ℝ) 0
  --> empty : ↑kF = 0
  · rw [stretch_eq_zero empty, stretch_eq_zero empty]
  --> full : ↑kF ≠ 0
  exact ((Measure.quasiMeasurePreserving_smul volume full).ae_eq_comp h).fun_comp (_ * ·)

attribute [irreducible] dilate

/-- A dilation keeps all overlaps. -/
theorem inner_dilate {kF : Fermi} (hk : (0 : ℝ) < kF) (v w : Orbital) :
    ⟪kF.dilate v, kF.dilate w⟫ = ⟪v, w⟫ := by
  rw [Orbital.inner_eq v, integral_dilate hk, Orbital.inner_eq]
  --> ⊢ ∫ (x : Space), (kF.dilate w).toFun x * (starRingEnd ℂ) ((kF.dilate v).toFun x) = ∫ (x : Space), ↑kF ^ 3 • (w.toFun (↑kF • x) * (starRingEnd ℂ) (v.toFun (↑kF • x)))
  refine integral_congr_ae ?_
  --> ⊢ (fun x => …) =ᵐ[volume] fun x => …
  filter_upwards [kF.toFun_dilate (v := v) .rfl, kF.toFun_dilate (v := w) .rfl] with x p q
  --> x : Space;  p : (kF.dilate v).toFun x = kF.stretch v.toFun x
  --> q : (kF.dilate w).toFun x = kF.stretch w.toFun x
  --> ⊢ (kF.dilate w).toFun x * (starRingEnd ℂ) ((kF.dilate v).toFun x) = ↑kF ^ 3 • (w.toFun (↑kF • x) * (starRingEnd ℂ) (v.toFun (↑kF • x)))
  simp only [p, q, stretch, map_mul, Complex.conj_ofReal, ← root_mul_root, Complex.real_smul]
  --> ⊢ ↑kF.root * w.toFun (↑kF • x) * (↑kF.root * (starRingEnd ℂ) (v.toFun (↑kF • x))) = ↑(kF.root * kF.root) * …
  push_cast
  --> ⊢ … = ↑kF.root * ↑kF.root * …
  ring

theorem norm_dilate_le (v : Orbital) : ‖kF.dilate v‖ ≤ ‖v‖ := by
  obtain empty | full := kF.nonneg.eq_or_lt'
  --> empty : ↑kF = 0
  · exact one_mul ‖v‖ ▸ Orbital.norm_le_mul
      ((kF.toFun_dilate (v := v) .rfl).mono fun _ h => by simp [h, stretch_eq_zero empty])
  --> full : 0 < ↑kF
  · rw [norm_eq_sqrt_re_inner (𝕜 := ℂ), inner_dilate full, ← norm_eq_sqrt_re_inner]

/-- The values of a dilated hole. -/
theorem inner_fermiVec_dilate (v : Orbital) (x : Space) :
    ⟪fermiVec kF x, kF.dilate v⟫ = kF.stretch (⟪fermiVec 1 ·, v⟫) x := by
  obtain empty | full := kF.nonneg.eq_or_lt'
  --> empty : ↑kF = 0
  · rw [fermiVec_eq_zero empty, stretch_eq_zero empty, inner_zero_left, Pi.zero_apply]
  --> full : 0 < ↑kF
  have e : fermiVec kF x = (kF.root : ℂ) • kF.dilate (fermiVec 1 ((kF : ℝ) • x)) := by
    refine Orbital.ext ((toFun_fermiVec ..).trans (.trans ?_ (Orbital.toFun_smul ..).symm))
    --> ⊢ (fun x_1 => ↑(fermiKernel (↑kF) (x_1 - x))) =ᵐ[volume] ↑kF.root • (kF.dilate (fermiVec 1 (↑kF • x))).toFun
    filter_upwards [kF.toFun_dilate (toFun_fermiVec 1 ((kF : ℝ) • x))] with z h
    --> z : Space
    --> h : (kF.dilate (fermiVec 1 (↑kF • x))).toFun z = kF.stretch (fun x_1 => ↑(fermiKernel 1 (x_1 - ↑kF • x))) z
    --> ⊢ ↑(fermiKernel (↑kF) (z - x)) = (↑kF.root • (kF.dilate (fermiVec 1 (↑kF • x))).toFun) z
    simp [h, stretch, fermiKernel_dilate kF.nonneg, ← root_mul_root, smul_sub, mul_assoc]
  rw [e, inner_smul_left, inner_dilate full, Complex.conj_ofReal, stretch]

/-- A dilation takes the one sea to the other. -/
theorem fermiProj_dilate (v : Orbital) : fermiProj kF (kF.dilate v) = kF.dilate (fermiProj 1 v) :=
  Orbital.ext <| (toFun_fermiProj ..).trans <|
    funext (kF.inner_fermiVec_dilate v) ▸ (kF.toFun_dilate (toFun_fermiProj 1 v)).symm

end Jellium.Kick.Fermi

namespace Jellium.Kick

/-- The radial factor of the orbitals of degree `n`. -/
noncomputable def seaRadial (kF : Fermi) (n : ℕ) (r : ℝ) : ℝ := kF.root * zernikeRadial n (kF * r)

theorem zernikeRadial_eq_pow (n : ℕ) (r : ℝ) :
    zernikeRadial n r = √(2 * (2 * n + 3) / π) * (r ^ n * besselRed (n + 1) r) := by
  rw [zernikeRadial, bessel, bessel, besselRed_recurrence n]
  --> ⊢ √(2 * (2 * ↑n + 3) / π) / (2 * ↑n + 3) * (r ^ n * ((2 * ↑n + 3) * besselRed (n + 1) r - r ^ 2 * besselRed (n + 2) r) + r ^ (n + 2) * besselRed (n + 2) r) = …
  generalize √_ = s
  --> s : ℝ  ⊢ s / (2 * ↑n + 3) * … = s * (r ^ n * besselRed (n + 1) r)
  field

theorem seaRadial_eq_pow (kF : Fermi) (n : ℕ) (r : ℝ) :
    seaRadial kF n r =
      kF.root * (√(2 * (2 * n + 3) / π) * ((kF * r) ^ n * besselRed (n + 1) (kF * r))) := by
  rw [seaRadial, zernikeRadial_eq_pow]

end Jellium.Kick

end Jellium.Upper.TwoSided.Sea.Dilated

section Jellium.Upper.TwoSided.Sea.Basis

/-!
# A basis of the Fermi sea

The orbitals are Zernike's polynomials in momentum, with real harmonics, and with a factor `i` if
they are odd. One of degree `n` is small within the radius `n / kF`, so a kick of finite range needs
only finitely many. Every orbital of the sea is at most `√ν`, and that is also its constant of
growth.

An orbital has an *order* `m`, a *twist* `t` that chooses a cosine or a sine, and a number `i`, from
which `Orbitals.py` finds its degree and its `l`.
-/

open MeasureTheory Real Finset Numerics Jellium.Math Jellium.Kick Jellium.Dipoles
open Complex (I)
open scoped Shortcuts ComplexConjugate ComplexInnerProductSpace

namespace Jellium.TwoSided.Sea

/-- The profile of a spherical harmonic. -/
noncomputable def meridian (m l : ℕ) (θ : ℝ) : ℝ :=
  sin θ ^ m * gegenbauer m (l - m) (cos θ) 1 / (√(gegenbauerNorm m (l - m)) * √(2 * π))

/-- `1` or `i`, for an even or an odd number. -/
noncomputable def unitOf (n : ℕ) : ℂ := I ^ (n % 2)

/-- The number of radial nodes of orbital `i`. -/
noncomputable def nodes (i : ℕ) : ℕ := i - up_labels (up_level i)

/-- The profile of orbital `i` of order `m`. -/
noncomputable def basisProfile (kF : Fermi) (m i : ℕ) (r θ : ℝ) : ℂ :=
  unitOf (m + up_level i) * (seaRadial kF (m + up_level i) r * meridian m (up_ell m i) θ : ℝ)

/-- Orbital `i` of order `m`, with a cosine or a sine. -/
noncomputable def seaBasis (kF : Fermi) (m t i : ℕ) : Orbital :=
  (unitOf (m + up_level i) * (√(up_copies m) / 2 : ℝ)) •
    ((-I) ^ t • kF.dilate (zernike (nodes i) (up_ell m i) m) +
      I ^ t • kF.dilate (zernike (nodes i) (up_ell m i) (-m)))

/-- Orbital `i` of order `m` has a degree below `L`, and its numbers are consistent. -/
structure IsLabel (L m i : ℕ) : Prop where
  degree_lt : m + up_level i < L
  order_le : m ≤ up_ell m i
  degree_eq : up_ell m i + 2 * nodes i = m + up_level i
  index_eq : up_labels (up_level i) + nodes i = i

variable {kF : Fermi} {σ η M : ℝ} {L l m n t u i j p : ℕ} {v : Orbital}

theorem up_sea_pos : 0 < up_sea := up_sea_eq ▸ fermiKernel_one_pos

@[simp]
theorem norm_unitOf (n : ℕ) : ‖unitOf n‖ = 1 := by simp [unitOf]

theorem conj_unitOf (n : ℕ) : conj (unitOf n) = (-1) ^ n * unitOf n := by
  rw [neg_one_pow_eq_pow_mod_two, unitOf, map_pow, Complex.conj_I, neg_pow]

/-! ### The polar and radial factors -/

/-- A spherical harmonic in polar angles. -/
theorem solidY_bearing (l m : ℕ) (θ φ : ℝ) :
    solidY l m (bearing θ φ) = meridian m l θ * cis (m * φ) := by
  rw [solidY, norm_bearing, cis, Complex.ofReal_mul m, mul_assoc _ (φ : ℂ), Complex.ofReal_natCast,
    Complex.exp_nat_mul, Complex.exp_mul_I]
  --> ⊢ (↑((bearing θ φ).ofLp 0) + ↑(if 0 ≤ ↑m then 1 else -1) * ↑((bearing θ φ).ofLp 1) * I) ^ (↑m).natAbs * ↑(gegenbauer (↑m).natAbs (l - (↑m).natAbs) ((bearing θ φ).ofLp 2) (1 ^ 2)) / ↑(√(gegenbauerNorm (↑m).natAbs (l - (↑m).natAbs)) * √(2 * π)) = ↑(meridian m l θ) * (Complex.cos ↑φ + Complex.sin ↑φ * I) ^ m
  simp [bearing, meridian, mul_assoc, ← mul_add, mul_pow]
  --> ⊢ Complex.sin ↑θ ^ m * (… * ↑(gegenbauer m (l - m) (cos θ) 1)) / (↑√(gegenbauerNorm m (l - m)) * (↑√2 * ↑√π)) = Complex.sin ↑θ ^ m * ↑(gegenbauer m (l - m) (cos θ) 1) / (↑√(gegenbauerNorm m (l - m)) * (↑√2 * ↑√π)) * (Complex.cos ↑φ + Complex.sin ↑φ * I) ^ m
  ring

theorem realY_bearing (l m t : ℕ) (θ φ : ℝ) :
    realY l m t (bearing θ φ) = meridian m l θ * azimuth m t φ := by
  simp only [realY, azimuth, solidY_bearing, Complex.re_ofReal_mul, Complex.im_ofReal_mul, cis,
    Complex.exp_ofReal_mul_I_re, Complex.exp_ofReal_mul_I_im, ← mul_ite, mul_left_comm]

theorem up_meridian_at_eq {c : ℝ} (h : cos (arccos c) = c) :
    up_meridian_at m l c = meridian m l (arccos c) := by
  rw [up_meridian_at, meridian, up_stride_start, h, sin_arccos]
  --> ⊢ √(1 - c ^ 2) ^ m * gegenbauer m (l - m) c 1 / (√(up_gegenbauer_norm m (l - m)) * √(2 * π)) = √(1 - c ^ 2) ^ m * gegenbauer m (l - m) c 1 / (√(gegenbauerNorm m (l - m)) * √(2 * π))
  simp [up_gegenbauer_norm, gegenbauerNorm]

/-- Unsöld's theorem. -/
theorem sum_meridian_sq (l : ℕ) (θ : ℝ) :
    ∑ m ∈ range (l + 1), up_copies m * meridian m l θ ^ 2 = (2 * l + 1) / (4 * π) := by
  refine (sum_congr rfl fun m _ => ?_).trans
    ((sum_realY_mul l (norm_bearing θ 0) (norm_bearing θ 0)).trans ?_)
  --> m : ℕ;  x✝ : m ∈ range (l + 1)
  --> ⊢ ↑(up_copies m) * meridian m l θ ^ 2 = ∑ t ∈ range 2, realY l m t (bearing θ 0) * realY l m t (bearing θ 0)
  · cases m <;> simp [realY_bearing, azimuth, up_copies, ← sq, mul_pow, mul_comm]
  --> ⊢ (2 * ↑l + 1) / (4 * π) * legendre l (inner ℝ (bearing θ 0) (bearing θ 0)) = (2 * ↑l + 1) / (4 * π)
  · simp [legendre, gegenbauer_one]

/-- A uniform bound on the harmonics that we use. -/
theorem abs_meridian_le (h : m ≤ l) (hl : l ≤ 99) (θ : ℝ) : |meridian m l θ| ≤ 4 := by
  refine abs_le_of_sq_le_sq ((le_mul_of_one_le_left (sq_nonneg _) (by simp [up_copies])).trans
    (((single_le_sum (fun _ _ => by positivity) (mem_range_succ_iff.2 h)).trans_eq
      (sum_meridian_sq l θ)).trans ((div_le_iff₀ (by positivity)).2 ?_))) (by simp)
  --> ⊢ 2 * ↑l + 1 ≤ 4 ^ 2 * (4 * π)
  linarith [pi_gt_d2, show (l : ℝ) ≤ 99 from mod_cast hl]

/-- Bernstein's inequality, for a trigonometric polynomial of degree `l`. -/
theorem hasExpType_meridian {c : ℂ} (hη : 0 < η) (hm : m ≤ l) (h : ∀ θ, ‖c * meridian m l θ‖ ≤ M) :
    HasExpType η l M fun θ => c * meridian m l θ := by
  obtain ⟨p, hp, e⟩ := exists_gegenbauer_polynomial m (l - m)
  --> p : Polynomial ℝ;  hp : p.natDegree ≤ l - m
  --> e : ∀ (c : ℝ), Polynomial.eval c p = gegenbauer m (l - m) c 1
  exact (HasExpType.of_polynomial (m := m) (c := c / (√(gegenbauerNorm m (l - m)) * √(2 * π) : ℝ))
    hη hp (fun θ => by rw [e, meridian, Complex.ofReal_div, div_mul_comm, mul_comm]) h).mono
    (by simp [hm]) le_rfl

theorem up_zernike_at_eq {r : ℝ} (h : 0 < r) : up_zernike_at i n r = seaRadial (fermi i) n r := by
  rw [up_zernike_at, seaRadial, Fermi.root, up_fermi_eq]
  --> ⊢ (if 0 < ↑(fermi i) then √(2 * (2 * ↑n + 3) / π * ↑(fermi i)) * up_bessel (n + 1) (↑(fermi i) * r) / r else 0) = √(↑(fermi i) ^ 3) * zernikeRadial n (↑(fermi i) * r)
  obtain empty | full := (fermi i).nonneg.eq_or_lt'
  --> empty : ↑(fermi i) = 0
  · simp [empty]
  --> full : 0 < ↑(fermi i)
  have pos := mul_pos full h
  --> pos : 0 < ↑(fermi i) * r
  rw [ite_eq_left full, up_bessel_eq pos, zernikeRadial_eq n pos, pow_succ, sqrt_mul' _ full.le,
    sqrt_mul' _ full.le, sqrt_sq full.le]
  --> ⊢ √(2 * (2 * ↑n + 3) / π) * √↑(fermi i) * bessel (n + 1) (↑(fermi i) * r) / r = ↑(fermi i) * √↑(fermi i) * (√(2 * (2 * ↑n + 3) / π) * bessel (n + 1) (↑(fermi i) * r) / (↑(fermi i) * r))
  generalize √(_ / π) = s
  --> s : ℝ
  --> ⊢ s * √↑(fermi i) * bessel (n + 1) (↑(fermi i) * r) / r = ↑(fermi i) * √↑(fermi i) * (s * bessel (n + 1) (↑(fermi i) * r) / (↑(fermi i) * r))
  field

theorem besselRed_abs (n : ℕ) (r : ℝ) : besselRed n |r| = besselRed n r := by
  obtain h | h := abs_choice r <;> simp [h, besselRed, cbesselRed_neg]

theorem seaRadial_neg (n : ℕ) (r : ℝ) : seaRadial kF n (-r) = (-1) ^ n * seaRadial kF n r := by
  simp only [seaRadial, zernikeRadial, mul_neg, bessel_neg]; /-> ⊢ kF.root * (√(2 * (2 * ↑n + 3) / π) / (2 * ↑n + 3) * ((-1) ^ n * bessel n (↑kF * r) + (-1) ^ (n + 2) * bessel (n + 2) (↑kF * r))) = (-1) ^ n * (kF.root * (√(2 * (2 * ↑n + 3) / π) / (2 * ↑n + 3) * (bessel n (↑kF * r) + bessel (n + 2) (↑kF * r)))) -/ ring

/-! ### Counting the orbitals -/

theorem up_level_eq (hn : n < up_most 0) (hp : p < n / 2 + 1) : up_level (up_labels n + p) = n :=
  count_runs (· / 2 + 1) hn hp

theorem up_level_mono (h : i ≤ j) : up_level i ≤ up_level j :=
  sum_le_sum fun _ _ => by split_ifs <;> omega

theorem isLabel_of_lt (hL : L ≤ up_most 0) (hi : i < up_labels (L - m)) : IsLabel L m i := by
  obtain ⟨n, hn, p, hp, rfl⟩ : ∃ n < L - m, ∃ p < n / 2 + 1, up_labels n + p = i := exists_run _ hi
  --> ⊢ IsLabel L m (up_labels n + p)
  constructor <;> simp only [up_ell, nodes, up_level_eq (by omega) hp] <;> omega

/-- There are this many orbitals with the degree `n` and the order `m`. -/
theorem lt_count_iff : p < (n + 2 - m) / 2 ↔ m + 2 * p ≤ n := by omega

theorem two_mul_count_le (n m : ℕ) : 2 * ((n + 2 - m) / 2) ≤ n + 2 :=
  (Nat.mul_div_le ..).trans (Nat.sub_le ..)

theorem ell_spec (hn : n < L) (hp : p < (n + 2 - m) / 2) : m ≤ n - 2 * p ∧ n - 2 * p < L :=
  ⟨Nat.le_sub_of_add_le (lt_count_iff.1 hp), tsub_lt_of_lt hn⟩

theorem level_spec (hp : p < (n + 2 - m) / 2) : m ≤ n ∧ p < (n - m) / 2 + 1 := by
  rw [lt_count_iff] at hp; /-> hp : m + 2 * p ≤ n -/ omega

theorem label_lt (hn : n < L) (hp : p < (n + 2 - m) / 2) :
    up_labels (n - m) + p < up_labels (L - m) :=
  run_lt _ (Nat.sub_lt_sub_right (level_spec hp).1 hn) (level_spec hp).2

theorem label_eq (hn : n < up_most 0) (hp : p < (n + 2 - m) / 2) :
    m + up_level (up_labels (n - m) + p) = n ∧ up_ell m (up_labels (n - m) + p) = n - 2 * p := by
  simp [up_ell, up_level_eq (tsub_lt_of_lt hn) (level_spec hp).2, (level_spec hp).1]

/-- A sum over the orbitals of one degree, of which only those with `a ≤ l < b` count. -/
theorem IsWord.between {f : ℕ → ℕ} {g : ℕ → ℝ} {ε : ℝ} {a b : ℕ}
    (h : ∀ p < (n + 2 - m) / 2, IsWord (f p) (g p) ε)
    (zero : ∀ p < (n + 2 - m) / 2, g p ≠ 0 → n - 2 * p ∈ Set.Ico a b) :
    letI low := (n + 2 - b) / 2; letI count := (n + 2 - max m a) / 2 - low
    IsTotal count (∑ p ∈ range count, f (low + p)) (∑ p ∈ range ((n + 2 - m) / 2), g p)
      (∑ _ ∈ range ((n + 2 - m) / 2), ε) := by
  have sub : Ico ((n + 2 - b) / 2) ((n + 2 - max m a) / 2) ⊆ range ((n + 2 - m) / 2) := by
    rw [range_eq_Ico]; /-> ⊢ Ico ((n + 2 - b) / 2) ((n + 2 - max m a) / 2) ⊆ Ico 0 ((n + 2 - m) / 2) -/ gcongr <;> simp
  simp only [← mem_range] at h zero
  --> h : ∀ p ∈ range ((n + 2 - m) / 2), IsWord (f p) (g p) ε
  --> zero : ∀ p ∈ range ((n + 2 - m) / 2), g p ≠ 0 → n - 2 * p ∈ Set.Ico a b
  refine (IsWord.sum fun p hp => h _ (sub (mem_Ico.2 ⟨le_self_add, Nat.add_lt_of_lt_sub' hp⟩))).mono
    ((sum_Ico_eq_sum_range g ..).symm.trans
      (sum_subset sub fun p hp => not_imp_comm.1 fun ne => ?_))
    ((sum_Ico_eq_sum_range (fun _ => ε) ..).ge.trans
      (sum_le_sum_of_subset_of_nonneg sub fun p hp _ => (h p hp).nonneg))
  --> p : ℕ;  hp : p ∈ range ((n + 2 - m) / 2);  ne : ¬g p = 0
  --> ⊢ p ∈ Ico ((n + 2 - b) / 2) ((n + 2 - max m a) / 2)
  have le := lt_count_iff.1 (mem_range.1 hp)
  --> le : m + 2 * p ≤ n
  rw [mem_Ico, ← not_lt]
  --> ⊢ ¬p < (n + 2 - b) / 2 ∧ p < (n + 2 - max m a) / 2
  simp only [lt_count_iff, ← Nat.le_sub_iff_add_le (le_of_add_le_right le)] at le ⊢
  --> le : m ≤ n - 2 * p  ⊢ ¬b ≤ n - 2 * p ∧ max m a ≤ n - 2 * p
  exact ⟨(zero p hp ne).2.not_ge, max_le le (zero p hp ne).1⟩

/-- A sum over the orbitals of one order, by their degrees. -/
theorem sum_labels {A : Type*} [AddCommMonoid A] (hL : L ≤ up_most 0) (f : ℕ → ℕ → ℕ → A) :
    ∑ i ∈ range (up_labels (L - m)), f i (m + up_level i) (up_ell m i) =
      ∑ n ∈ range L, ∑ p ∈ range ((n + 2 - m) / 2), f (up_labels (n - m) + p) n (n - 2 * p) := by
  rw [up_labels, sum_runs,
    ← sum_subset (s₁ := Ico m L) (s₂ := range L) (fun n => by simp)
      (fun n h h' => sum_eq_zero fun p hp => by simp only [mem_range, mem_Ico] at *; /-> n p : ℕ;  h : n < L;  h' : ¬(m ≤ n ∧ n < L);  hp : p < (n + 2 - m) / 2  ⊢ f (up_labels (n - m) + p) n (n - 2 * p) = 0 -/ omega),
    sum_Ico_eq_sum_range]
  --> ⊢ ∑ a ∈ range (L - m), ∑ b ∈ range (a / 2 + 1), f (∑ j ∈ range a, (j / 2 + 1) + b) (m + up_level (∑ j ∈ range a, (j / 2 + 1) + b)) (up_ell m (∑ j ∈ range a, (j / 2 + 1) + b)) = ∑ k ∈ range (L - m), ∑ x ∈ range ((m + k + 2 - m) / 2), f (up_labels (m + k - m) + x) (m + k) (m + k - 2 * x)
  refine sum_congr rfl fun n hn => sum_congr (congrArg _ (by omega)) fun p hp => ?_
  --> n : ℕ;  hn : n ∈ range (L - m);  p : ℕ;  hp : p ∈ range ((m + n + 2 - m) / 2)
  --> ⊢ f (∑ j ∈ range n, (j / 2 + 1) + p) (m + up_level (∑ j ∈ range n, (j / 2 + 1) + p)) (up_ell m (∑ j ∈ range n, (j / 2 + 1) + p)) = f (up_labels (m + n - m) + p) (m + n) (m + n - 2 * p)
  rw [mem_range] at hn hp
  --> hn : n < L - m;  hp : p < (m + n + 2 - m) / 2
  rw [← up_labels, up_ell, up_level_eq (by omega) (by omega)]
  --> ⊢ f (up_labels n + p) (m + n) (m + n - 2 * (up_labels n + p - up_labels n)) = …
  simp

theorem sum_degree_sq (hn : n < L) (θ : ℝ) :
    ∑ m ∈ range L, up_copies m * ∑ p ∈ range ((n + 2 - m) / 2), meridian m (n - 2 * p) θ ^ 2 =
      up_meridian_squares n := by
  simp only [up_meridian_squares, ← sum_meridian_sq _ θ, mul_sum]
  --> ⊢ ∑ x ∈ range L, ∑ i ∈ range ((n + 2 - x) / 2), ↑(up_copies x) * meridian x (n - 2 * i) θ ^ 2 = ∑ x ∈ range (n / 2 + 1), ∑ m ∈ range (n - 2 * x + 1), ↑(up_copies m) * meridian m (n - 2 * x) θ ^ 2
  exact sum_comm' fun m p => by simp only [mem_range, lt_count_iff]; /-> m p : ℕ  ⊢ m < L ∧ m + 2 * p ≤ n ↔ m < n - 2 * p + 1 ∧ p < n / 2 + 1 -/ omega

/-- The density of all the orbitals below a degree is spherical. -/
theorem sum_basisProfile_sq (hL : L ≤ up_most 0) (r θ : ℝ) :
    ∑ m ∈ range L, up_copies m * ∑ i ∈ range (up_labels (L - m)), ‖basisProfile kF m i r θ‖ ^ 2 =
      ∑ n ∈ range L, seaRadial kF n r ^ 2 * up_meridian_squares n := by
  simp only [basisProfile, norm_mul (unitOf _), norm_unitOf, one_mul, Complex.norm_real,
    norm_eq_abs, sq_abs,
    fun m => sum_labels (m := m) hL fun _ n l => (seaRadial kF n r * meridian m l θ) ^ 2]
  --> ⊢ ∑ x ∈ range L, ↑(up_copies x) * ∑ n ∈ range L, ∑ p ∈ range ((n + 2 - x) / 2), (seaRadial kF n r * meridian x (n - 2 * p) θ) ^ 2 = …
  refine .trans ?_ (sum_congr rfl fun n hn => congrArg _ (sum_degree_sq (mem_range.1 hn) θ))
  --> ⊢ … = ∑ n ∈ range L, seaRadial kF n r ^ 2 * ∑ m ∈ range L, ↑(up_copies m) * ∑ p ∈ range ((n + 2 - m) / 2), meridian m (n - 2 * p) θ ^ 2
  simp only [mul_sum, mul_pow, mul_left_comm (up_copies _ : ℝ)]
  --> ⊢ ∑ x ∈ range L, ∑ x_1 ∈ range L, ∑ x_2 ∈ range ((x_1 + 2 - x) / 2), seaRadial kF x_1 r ^ 2 * (↑(up_copies x) * meridian x (x_1 - 2 * x_2) θ ^ 2) = ∑ x ∈ range L, ∑ x_1 ∈ range L, ∑ i ∈ range ((x + 2 - x_1) / 2), seaRadial kF x r ^ 2 * (↑(up_copies x_1) * meridian x_1 (x - 2 * i) θ ^ 2)
  exact sum_comm

/-! ### The orbitals in space -/

/-- A hole has the value `⟪fermiVec kF x, v⟫` at `x`. -/
theorem toFun_hole (h : fermiProj kF v = v) : v.toFun =ᵐ[volume] fun x => ⟪fermiVec kF x, v⟫ := by
  simpa only [h] using toFun_fermiProj kF v

theorem normLe_hole (h : fermiProj kF v = v) : NormLe volume (fun x => ⟪fermiVec kF x, v⟫) ‖v‖ :=
  ⟨v.memLp.ae_eq (toFun_hole h),
    (sqrt_le_left (norm_nonneg v)).2 <|
      v.norm_sq_eq ▸ (integral_congr_ae ((toFun_hole h).fun_comp (‖·‖ ^ 2))).ge⟩

theorem fermiProj_seaBasis (m t i : ℕ) : fermiProj kF (seaBasis kF m t i) = seaBasis kF m t i := by
  simp only [seaBasis, map_smul, map_add, kF.fermiProj_dilate, fermiProj_zernike]

namespace IsLabel

variable (h : IsLabel L m i)
include h

theorem zernikeFun_bearing (r θ φ : ℝ) :
    kF.stretch (zernikeFun (nodes i) (up_ell m i) m) (r • bearing θ φ) =
      (seaRadial kF (m + up_level i) r * meridian m (up_ell m i) θ : ℝ) * cis (m * φ) := by
  rw [Fermi.stretch, smul_smul, seaRadial, zernikeFun, solidY_smul (m := m) h.order_le,
    solidY_bearing, norm_smul, norm_bearing, mul_one, norm_eq_abs, besselRed_abs, pow_mul, sq_abs,
    zernikeRadial_eq_pow, ← h.degree_eq]
  push_cast; ring

/-- The profile has the modulus of a normalised hole, namely the one with `exp (i m φ)`. -/
theorem exists_modulus :
    ∃ v : Orbital, fermiProj kF v = v ∧ ‖v‖ ≤ 1 ∧
      ∀ r θ φ : ℝ, ‖basisProfile kF m i r θ‖ = ‖⟪fermiVec kF (r • bearing θ φ), v⟫‖ := by
  refine ⟨kF.dilate (zernike (nodes i) (up_ell m i) m),
    by rw [kF.fermiProj_dilate, fermiProj_zernike], (kF.norm_dilate_le _).trans ?_, ?_⟩
  --> ⊢ ‖zernike (nodes i) (up_ell m i) ↑m‖ ≤ 1
  · rw [norm_eq_sqrt_re_inner (𝕜 := ℂ), inner_zernike (m := m) (m' := m) h.order_le h.order_le]
    --> ⊢ √(RCLike.re (if (up_ell m i = up_ell m i ∧ ↑m = ↑m) ∧ nodes i = nodes i then 1 else 0)) ≤ 1
    simp
  --> ⊢ ∀ (r θ φ : ℝ), ‖basisProfile kF m i r θ‖ = ‖⟪fermiVec (↑kF) (r • bearing θ φ), kF.dilate (zernike (nodes i) (up_ell m i) ↑m)⟫‖
  · simp [kF.inner_fermiVec_dilate, inner_fermiVec_zernike (m := m) h.order_le,
      h.zernikeFun_bearing, basisProfile]

/-- The growth of an orbital at complex radii and angles. -/
theorem isProfile_of_le (hσ : 0 < σ) (hη : 0 < η) (hl : up_ell m i ≤ l) :
    IsProfile σ η l m 1 √up_sea (basisProfile kF m i) := by
  obtain ⟨v, -, hv, e⟩ := h.exists_modulus (kF := kF)
  -- At real points it is at most `√ν`. Bernstein's inequality continues that bound, in the radius
  -- and in the angle.
  --> v : Orbital;  hv : ‖v‖ ≤ 1
  --> e : ∀ (r θ φ : ℝ), ‖basisProfile kF m i r θ‖ = ‖⟪fermiVec (↑kF) (r • bearing θ φ), v⟫‖
  have le (r θ) : ‖basisProfile kF m i r θ‖ ≤ √up_sea :=
    e r θ 0 ▸ (norm_inner_le_norm ..).trans (by grw [hv, mul_one, norm_fermiVec_le, up_sea_eq])
  refine ⟨fun α => ⟨fun x =>
        unitOf (m + up_level i) * (kF.stretch (zernikeFun (nodes i) (up_ell m i) m) x * cis α).re,
      by unfold Fermi.stretch; fun_prop, fun r θ φ => ?_⟩,
    fun r θ => ?_, fun θ => ?_, fun r => ?_⟩
  --> α r θ φ : ℝ
  --> ⊢ (fun x => unitOf (m + up_level i) * ↑(kF.stretch (zernikeFun (nodes i) (up_ell m i) ↑m) x * cis α).re) (r • bearing θ φ) = basisProfile kF m i r θ * ↑(cos (↑m * φ + α))
  · simp only [h.zernikeFun_bearing, mul_assoc _ (cis _), ← cis_add, Complex.re_ofReal_mul]
    --> ⊢ unitOf (m + up_level i) * ↑(seaRadial kF (m + up_level i) r * meridian m (up_ell m i) θ * (cis (↑m * φ + α)).re) = …
    rw [cis, Complex.exp_ofReal_mul_I_re, Complex.ofReal_mul, ← mul_assoc, basisProfile]
  --> r θ : ℝ  ⊢ basisProfile kF m i (-r) θ = (starRingEnd ℂ) (basisProfile kF m i r θ)
  · simp [basisProfile, seaRadial_neg, conj_unitOf]; /-> ⊢ unitOf (m + up_level i) * ((-1) ^ (m + up_level i) * ↑(seaRadial kF (m + up_level i) r) * ↑(meridian m (up_ell m i) θ)) = (-1) ^ (m + up_level i) * unitOf (m + up_level i) * (↑(seaRadial kF (m + up_level i) r) * ↑(meridian m (up_ell m i) θ)) -/ ring
  --> θ : ℝ  ⊢ HasExpType σ ↑1 √up_sea fun x => basisProfile kF m i x θ
  · obtain ⟨n, c, e⟩ :
        ∃ n c, ∀ r : ℝ, c * (cbessel n ((kF : ℝ) * r) + cbessel (n + 2) ((kF : ℝ) * r)) =
          basisProfile kF m i r θ := by
      unfold basisProfile
      --> ⊢ ∃ n c, ∀ (r : ℝ), … = unitOf (m + up_level i) * ↑(seaRadial kF (m + up_level i) r * meridian m (up_ell m i) θ)
      generalize m + up_level i = n
      --> n : ℕ
      --> ⊢ ∃ n_1 c, ∀ (r : ℝ), c * (cbessel n_1 (↑↑kF * ↑r) + cbessel (n_1 + 2) (↑↑kF * ↑r)) = unitOf n * ↑(seaRadial kF n r * meridian m (up_ell m i) θ)
      exact ⟨n,
        unitOf n * (kF.root * √(2 * (2 * n + 3) / π) / (2 * n + 3) * meridian m (up_ell m i) θ : ℝ),
        fun r => by push_cast [seaRadial, zernikeRadial, ofReal_bessel]; /-> r : ℝ  ⊢ unitOf n * (↑kF.root * ↑√(2 * (2 * ↑n + 3) / π) / (2 * ↑n + 3) * ↑(meridian m (up_ell m i) θ)) * (cbessel n (↑↑kF * ↑r) + cbessel (n + 2) (↑↑kF * ↑r)) = unitOf n * (↑kF.root * (↑√(2 * (2 * ↑n + 3) / π) / (2 * ↑n + 3) * (cbessel n (↑↑kF * ↑r) + cbessel (n + 2) (↑↑kF * ↑r))) * ↑(meridian m (up_ell m i) θ)) -/ ring⟩
    -- In the radius, a smaller sea only slows the growth.
    have slow (l z) : ‖cbessel l ((kF : ℝ) * z)‖ ≤ exp |z.im| := by
      grw [norm_cbessel_le, Complex.im_ofReal_mul, abs_mul, abs_of_nonneg kF.nonneg, kF.le_one,
        one_mul]
    exact .of_entire (G := fun z => c * (cbessel n ((kF : ℝ) * z) + cbessel (n + 2) ((kF : ℝ) * z)))
      (M' := ‖c‖ * 2) hσ (by fun_prop) e
      (fun z => (norm_mul_le_of_le le_rfl (norm_add_le_of_le (slow _ z) (slow _ z))).trans_eq
        (by ring_nf)) (le · θ)
  --> r : ℝ  ⊢ HasExpType η (↑1 * ↑l) (√up_sea) (basisProfile kF m i r)
  · unfold basisProfile at le ⊢
    --> le : ∀ (r θ : ℝ), ‖unitOf (m + up_level i) * ↑(seaRadial kF (m + up_level i) r * meridian m (up_ell m i) θ)‖ ≤ √up_sea
    --> ⊢ HasExpType η (↑1 * ↑l) √up_sea fun θ => unitOf (m + up_level i) * ↑(seaRadial kF (m + up_level i) r * meridian m (up_ell m i) θ)
    simp only [Complex.ofReal_mul, ← mul_assoc] at le ⊢
    --> le : ∀ (r θ : ℝ), ‖unitOf (m + up_level i) * ↑(seaRadial kF (m + up_level i) r) * ↑(meridian m (up_ell m i) θ)‖ ≤ √up_sea
    --> ⊢ HasExpType η (↑1 * ↑l) √up_sea fun θ => unitOf (m + up_level i) * ↑(seaRadial kF (m + up_level i) r) * ↑(meridian m (up_ell m i) θ)
    exact (hasExpType_meridian hη h.order_le (le r)).mono (by simpa) le_rfl

theorem isProfile (hσ : 0 < σ) (hη : 0 < η) : IsProfile σ η L m 1 √up_sea (basisProfile kF m i) :=
  h.isProfile_of_le hσ hη (by obtain ⟨⟩ := h; /-> degree_lt✝ : m + up_level i < L;  order_le✝ : m ≤ up_ell m i;  degree_eq✝ : up_ell m i + 2 * nodes i = m + up_level i;  index_eq✝ : up_labels (up_level i) + nodes i = i  ⊢ up_ell m i ≤ L -/ omega)

/-- The norm of an orbital is at most 1. -/
theorem fades (R : ℝ) : Fades R (basisProfile kF m i) 1 := by
  obtain ⟨v, hP, hv, e⟩ := h.exists_modulus (kF := kF)
  --> v : Orbital;  hP : (fermiProj ↑kF) v = v;  hv : ‖v‖ ≤ 1
  --> e : ∀ (r θ φ : ℝ), ‖basisProfile kF m i r θ‖ = ‖⟪fermiVec (↑kF) (r • bearing θ φ), v⟫‖
  refine (NormLe.indicator_iff measurableSet_ball.compl).1
    (.indicator (((normLe_hole hP).of_le
      (h.isProfile one_pos one_pos).measurable.aestronglyMeasurable zero_le_one fun x => ?_).mono
      (by rwa [one_mul])) measurableSet_ball.compl)
  --> x : Space  ⊢ ‖axial (basisProfile kF m i) x‖ ≤ 1 * ‖⟪fermiVec (↑kF) x, v⟫‖
  rw [e _ _ (longitude x), polar_coordinates, one_mul]

/-- The values of an orbital in space. -/
theorem value (ht : t < 2) (x : Space) :
    ⟪fermiVec kF x, seaBasis kF m t i⟫ = revolve m t (basisProfile kF m i) x := by
  have e : kF.stretch (zernikeFun (nodes i) (up_ell m i) (-m)) x =
      conj (kF.stretch (zernikeFun (nodes i) (up_ell m i) m) x) := by
    simp only [Fermi.stretch, zernikeFun, solidY_neg_order, map_mul, Complex.conj_ofReal]
  simp only [seaBasis, inner_smul_right, inner_add_right, kF.inner_fermiVec_dilate, e, revolve,
    basisProfile, inner_fermiVec_zernike (m := m) h.order_le, azimuth_eq_sqrt ht, map_mul, conj_cis,
    inner_fermiVec_zernike (m := -m) (by simpa using h.order_le), Complex.conj_ofReal,
    eq_of_bearing h.zernikeFun_bearing x]
  interval_cases t <;> simp [cos_sub_pi_div_two] <;> simp [cis, Complex.cos, Complex.sin] <;> ring

theorem toFun (ht : t < 2) :
    (seaBasis kF m t i).toFun =ᵐ[volume] revolve m t (basisProfile kF m i) :=
  (toFun_hole (fermiProj_seaBasis ..)).trans (.of_forall (h.value ht))

/-- Each orbital is real or imaginary. -/
theorem bar_eq (ht : t < 2) : bar (seaBasis kF m t i) = (parity m i : ℂ) • seaBasis kF m t i := by
  refine Orbital.ext ((toFun_bar _).trans (.trans ?_ (Orbital.toFun_smul ..).symm))
  --> ⊢ (fun x => (starRingEnd ℂ) ((seaBasis kF m t i).toFun x)) =ᵐ[volume] ↑(parity m i) • (seaBasis kF m t i).toFun
  filter_upwards [h.toFun (kF := kF) ht] with x e
  --> x : Space;  e : (seaBasis kF m t i).toFun x = revolve m t (basisProfile kF m i) x
  --> ⊢ (starRingEnd ℂ) ((seaBasis kF m t i).toFun x) = (↑(parity m i) • (seaBasis kF m t i).toFun) x
  simp [e, revolve, basisProfile, conj_unitOf, parity, mul_assoc]

/-- The orbitals are orthonormal. -/
theorem inner_eq (hk : (0 : ℝ) < kF) (h' : IsLabel L n j)
    (ht : t < up_copies m) (hu : u < up_copies n) :
    ⟪seaBasis kF m t i, seaBasis kF n u j⟫ = if (m = n ∧ t = u) ∧ i = j then 1 else 0 := by
  have e {a b : ℤ} (ha : a.natAbs = m) (hb : b.natAbs = n) :
      ⟪zernike (nodes i) (up_ell m i) a, zernike (nodes j) (up_ell n j) b⟫ =
        if m = n ∧ i = j then if a = b then 1 else 0 else 0 := by
    rw [inner_zernike (ha.trans_le h.order_le) (hb.trans_le h'.order_le), ← ite_and]
    --> ⊢ (if (up_ell m i = up_ell n j ∧ a = b) ∧ nodes i = nodes j then 1 else 0) = if (m = n ∧ i = j) ∧ a = b then 1 else 0
    refine if_congr ⟨fun c => ?_, fun c => by simp [c]⟩ rfl rfl
    --> c : (up_ell m i = up_ell n j ∧ a = b) ∧ nodes i = nodes j  ⊢ (m = n ∧ i = j) ∧ a = b
    obtain ⟨⟨⟩, ⟨⟩⟩ := And.intro h h'
    --> degree_lt✝¹ : m + up_level i < L;  order_le✝¹ : m ≤ up_ell m i
    --> degree_eq✝¹ : up_ell m i + 2 * nodes i = m + up_level i
    --> index_eq✝¹ : up_labels (up_level i) + nodes i = i;  degree_lt✝ : n + up_level j < L
    --> order_le✝ : n ≤ up_ell n j;  degree_eq✝ : up_ell n j + 2 * nodes j = n + up_level j
    --> index_eq✝ : up_labels (up_level j) + nodes j = j
    have := congrArg up_labels (show up_level i = up_level j by omega)
    --> this : up_labels (up_level i) = up_labels (up_level j)
    omega
  simp only [seaBasis, inner_smul_left, inner_smul_right, inner_add_left, inner_add_right, e,
    Fermi.inner_dilate hk, Int.natAbs_neg, Int.natAbs_natCast, and_right_comm (c := i = j)]
  by_cases c : m = n ∧ i = j
  swap; /-> c : ¬(m = n ∧ i = j)  ⊢ (long) -/ · simp [c]
  --> c : m = n ∧ i = j  ⊢ (long)
  obtain ⟨rfl, rfl⟩ := c
  --> hu : u < up_copies m;  h' : IsLabel L m i
  --> e : ∀ {a b : ℤ}, a.natAbs = m → b.natAbs = m → ⟪zernike (nodes i) (up_ell m i) a, zernike (nodes i) (up_ell m i) b⟫ = if m = m ∧ i = i then if a = b then 1 else 0 else 0
  --> ⊢ (long)
  have norm : ∀ z : ℂ,
      z = unitOf (m + up_level i) * (√(up_copies m) / 2 : ℝ) → z * conj z = up_copies m / 4 := by
    rintro _ rfl
    --> ⊢ … * (starRingEnd ℂ) (unitOf (m + up_level i) * ↑(√↑(up_copies m) / 2)) = ↑(up_copies m) / 4
    rw [Complex.mul_conj', ← Complex.ofReal_pow]
    --> ⊢ ↑(‖unitOf (m + up_level i) * ↑(√↑(up_copies m) / 2)‖ ^ 2) = ↑(up_copies m) / 4
    norm_num [div_pow]
  generalize unitOf _ * _ = z at norm
  --> z : ℂ;  norm : ∀ (z_1 : ℂ), z_1 = z → z_1 * (starRingEnd ℂ) z_1 = ↑(up_copies m) / 4  ⊢ (long)
  simp only [mul_left_comm _ (conj z), ← mul_add (conj z)]
  --> ⊢ (starRingEnd ℂ) z * (z * ((-I) ^ u * (((starRingEnd ℂ) ((-I) ^ t) * if True ∧ True then if True then 1 else 0 else 0) + (starRingEnd ℂ) (I ^ t) * if True ∧ True then if -↑m = ↑m then 1 else 0 else 0) + I ^ u * (((starRingEnd ℂ) ((-I) ^ t) * if True ∧ True then if ↑m = -↑m then 1 else 0 else 0) + (starRingEnd ℂ) (I ^ t) * if True ∧ True then if True then 1 else 0 else 0))) = if (True ∧ True) ∧ t = u then 1 else 0
  rw [← mul_assoc, mul_comm _ z, norm z rfl]
  --> ⊢ ↑(up_copies m) / 4 * … = …
  obtain rfl | m₀ := m.eq_zero_or_pos
  --> h : IsLabel L 0 i;  ht : t < up_copies 0;  hu : u < up_copies 0;  h' : IsLabel L 0 i
  --> e : ∀ {a b : ℤ}, a.natAbs = 0 → b.natAbs = 0 → ⟪zernike (nodes i) (up_ell 0 i) a, zernike (nodes i) (up_ell 0 i) b⟫ = if 0 = 0 ∧ i = i then if a = b then 1 else 0 else 0
  --> norm : ∀ (z_1 : ℂ), z_1 = z → z_1 * (starRingEnd ℂ) z_1 = ↑(up_copies 0) / 4
  --> ⊢ ↑(up_copies 0) / 4 * ((-I) ^ u * (… + (starRingEnd ℂ) (I ^ t) * if True ∧ True then if -↑0 = ↑0 then 1 else 0 else 0) + I ^ u * (((starRingEnd ℂ) ((-I) ^ t) * if True ∧ True then if ↑0 = -↑0 then 1 else 0 else 0) + …)) = …
  · norm_num [(lt_copies_iff.1 ht).2, (lt_copies_iff.1 hu).2, up_copies]
  --> m₀ : m > 0
  · rw [show up_copies m = 2 by rw [up_copies]; omega] at ht hu ⊢
    --> ht : t < 2;  hu : u < 2  ⊢ ↑2 / 4 * … = …
    interval_cases t <;> interval_cases u <;> norm_num [m₀.ne', self_eq_neg, neg_eq_self]

end IsLabel

theorem areOrthonormal (hL : L ≤ up_most 0) (hk : L = 0 ∨ (0 : ℝ) < kF) :
    AreOrthonormal (seaBasis kF) L := fun ht hi hu hj =>
  have h := isLabel_of_lt hL hi
  h.inner_eq (hk.resolve_left h.degree_lt.ne_zero) (isLabel_of_lt hL hj) ht hu

/-- By Bessel's inequality, the density that the basis lacks is at most that of the larger sea. -/
theorem isProfile_missing (hL : L ≤ up_most 0) (hk : L = 0 ∨ (0 : ℝ) < kF) (hσ : 0 < σ)
    (hη : 0 < η) :
    IsProfile σ η 0 0 2 up_sea fun r θ =>
      (fermiKernel kF 0 - ∑ m ∈ range L,
        up_copies m * ∑ i ∈ range (up_labels (L - m)), ‖basisProfile kF m i r θ‖ ^ 2 : ℝ) := by
  suffices P : IsProfile σ η L 0 2 up_sea _ from
    ⟨P.1, P.2, P.3, fun r => ((HasExpType.const hη (P.norm_le r 0)).mono (by simp) le_rfl).congr
      fun θ => by simp only [sum_basisProfile_sq hL]⟩
  --> ⊢ IsProfile σ η L 0 2 up_sea …
  have B {τ m i} (hτ : 0 < τ) (hi : i < up_labels (L - m)) :=
    (isLabel_of_lt hL hi).isProfile (kF := kF) hτ hτ
  --> B : ∀ {τ : ℝ} {m i : ℕ}, 0 < τ → i < up_labels (L - m) → IsProfile τ τ L m 1 (√up_sea) (basisProfile kF m i)
  refine .of_forall hσ hη (fun τ hτ =>
    (((IsProfile.const hτ hτ (fermiKernel_zero_nonneg (kF := kF))).mono (Nat.zero_le _) le_rfl).sub
      (.sum (n := L) hτ hτ fun m _ =>
        (IsProfile.sum hτ hτ fun i hi => (B (m := m) hτ hi).pair (B hτ hi).conjugate).real_mul
          (up_copies m))).congr (by simp [Complex.mul_conj'])) fun r θ => ?_
  --> r θ : ℝ  ⊢ ‖…‖ ≤ up_sea
  refine (Complex.norm_of_nonneg ((sq_nonneg _).trans_eq
    (((AreOrthonormal.blocks (areOrthonormal hL hk)).norm_sub_sq
      (fermiVec kF (r • bearing θ 0))).trans ?_))).trans_le
    ((sub_le_self _ (by positivity)).trans (up_sea_eq ▸ fermiKernel_zero_le))
  --> ⊢ ‖fermiVec (↑kF) (r • bearing θ 0)‖ ^ 2 - ∑ i ∈ slots (slots (range L) up_copies) fun x => up_labels (L - x.fst), ‖⟪(fun k => seaBasis kF k.fst k.snd) i.fst i.snd, fermiVec (↑kF) (r • bearing θ 0)⟫‖ ^ 2 = fermiKernel (↑kF) 0 - …
  simp only [norm_fermiVec_sq, slots, sum_sigma, ← sum_azimuth_sq _ 0, sum_mul_sum]
  --> ⊢ fermiKernel (↑kF) 0 - ∑ x ∈ range L, ∑ x_1 ∈ range (up_copies x), ∑ x_2 ∈ range (up_labels (L - x)), ‖⟪seaBasis kF x x_1 x_2, fermiVec (↑kF) (r • bearing θ 0)⟫‖ ^ 2 = fermiKernel (↑kF) 0 - ∑ x ∈ range L, ∑ i ∈ range (up_copies x), ∑ j ∈ range (up_labels (L - x)), azimuth x i 0 ^ 2 * ‖basisProfile kF x j r θ‖ ^ 2
  congr! 4 with m _ t ht i hi
  --> m : ℕ;  a✝ : m ∈ range L;  t : ℕ;  ht : t ∈ range (up_copies m);  i : ℕ
  --> hi : i ∈ range (up_labels (L - m))
  --> ⊢ ‖⟪seaBasis kF m t i, fermiVec (↑kF) (r • bearing θ 0)⟫‖ ^ 2 = azimuth m t 0 ^ 2 * ‖basisProfile kF m i r θ‖ ^ 2
  rw [mem_range] at ht hi
  --> ht : t < up_copies m;  hi : i < up_labels (L - m)
  rw [norm_inner_symm, (isLabel_of_lt hL hi).value (lt_two_of_copies ht),
    ((B one_pos hi).revolve_spec (lt_two_of_copies ht)).2]
  --> ⊢ ‖basisProfile kF m i r θ * ↑(azimuth m t 0)‖ ^ 2 = azimuth m t 0 ^ 2 * ‖basisProfile kF m i r θ‖ ^ 2
  simp [mul_pow, mul_comm]

/-- The coefficients of the hole at an end of the dipole. -/
theorem IsLabel.inner_freeHole {c : ℕ} {s : ℝ} (h : IsLabel L m i) (ht : t < up_copies m)
    (hc : 0 < up_offset c) (hs : s = 1 ∨ s = -1) :
    ⟪freeHole (seaOf c) (onAxis (s * up_offset c)), seaBasis (seaOf c) m t i⟫ =
      if m = 0 then up_free_hole c 0 i + s * I * up_free_hole c 1 i else 0 := by
  have e (z) : onAxis z = z • bearing 0 0 := by ext i; /-> h : IsLabel L m i✝;  i : Fin 3  ⊢ (onAxis z).ofLp i = (z • bearing 0 0).ofLp i -/ fin_cases i <;> simp [onAxis, bearing]
  obtain ⟨t₂, t₀⟩ := lt_copies_iff.1 ht
  --> t₂ : t < 2;  t₀ : m = 0 → t = 0
  simp only [freeHole, inner_smul_left, h.value t₂, e, up_free_hole, up_zernike_at_eq hc,
    ((h.isProfile one_pos one_pos).revolve_spec t₂).2, up_meridian_at_eq (c := 1) (by simp)]
  obtain hm | rfl := ne_or_eq m 0
  --> hm : m ≠ 0  ⊢ (long)
  · simp [basisProfile, meridian, hm]
  --> h : IsLabel L 0 i;  ht : t < up_copies 0;  t₀ : 0 = 0 → t = 0  ⊢ (long)
  obtain rfl := t₀ rfl
  --> t₂ : 0 < 2;  ht : 0 < up_copies 0;  t₀ : 0 = 0 → 0 = 0  ⊢ (long)
  obtain p | p := (up_level i).mod_two_eq_zero_or_one <;> obtain rfl | rfl := hs <;>
    simp [basisProfile, unitOf, seaRadial_neg, neg_one_pow_eq_pow_mod_two (n := up_level i), p,
      up_sea_eq] <;> ring

end Jellium.TwoSided.Sea

end Jellium.Upper.TwoSided.Sea.Basis

section Jellium.Upper.TwoSided.Sea.Pairs

/-!
# Complex numbers as pairs of words

The partial waves of a profile are real or imaginary according to their parity, so each of them
adds to only one word of a pair.
-/

open Finset Numerics Jellium.Math Jellium.Kick
open scoped Shortcuts

namespace Jellium.TwoSided.Sea

/-- The real part for `p = 0`, and the imaginary part for `p = 1`. -/
def partOf (p : ℕ) (z : ℂ) : ℝ := if p = 0 then z.re else z.im

variable {x e : ℕ → ℝ} {a b : ℕ → ℕ} {ε δ : ℝ} {z z' w : ℂ} {n p : ℕ}

theorem norm_sub_le_via (h : ‖z - w‖ ≤ ε) (h' : ‖w - z'‖ ≤ δ) : ‖z - z'‖ ≤ ε + δ :=
  sub_add_sub_cancel z w z' ▸ norm_add_le_of_le h h'

theorem norm_sum_sub_sum {E : Type*} [NormedAddCommGroup E] {f g : ℕ → E}
    (h : ∀ i < n, ‖f i - g i‖ ≤ x i) :
    ‖∑ i ∈ range n, f i - ∑ i ∈ range n, g i‖ ≤ ∑ i ∈ range n, x i :=
  sum_sub_distrib f g ▸ norm_sum_le_of_le _ fun i hi => h i (mem_range.1 hi)

theorem cis_re_im (x : ℝ) : (cis x).re = x.cos ∧ (cis x).im = x.sin :=
  ⟨Complex.exp_ofReal_mul_I_re x, Complex.exp_ofReal_mul_I_im x⟩

@[simp]
theorem partOf_eq : partOf 0 z = z.re ∧ partOf 1 z = z.im := ⟨rfl, rfl⟩

theorem abs_partOf_le (p : ℕ) (z : ℂ) : |partOf p z| ≤ ‖z‖ := by
  cases p
  --> ⊢ |partOf 0 z| ≤ ‖z‖
  exacts [z.abs_re_le_norm, z.abs_im_le_norm]

theorem partOf_sum (s : Finset ℕ) (f : ℕ → ℂ) :
    partOf p (∑ i ∈ s, f i) = ∑ i ∈ s, partOf p (f i) := by cases p <;> simp [partOf]

theorem partOf_sub : partOf p (z - w) = partOf p z - partOf p w := by cases p <;> rfl

theorem partOf_real_mul (r : ℝ) : partOf p (r * z) = r * partOf p z := by simp [partOf]

variable (hp : p < 2)
include hp

theorem partOf_mix : partOf p (mix x z) = x p * partOf p z := by
  interval_cases p <;> simp [mix] <;> ring

theorem partOf_mul :
    partOf p (z * w) =
      ∑ e ∈ range 2, (-1) ^ (e - p) * (partOf (e % 2) z * partOf ((p + e) % 2) w) := by
  interval_cases p <;> simp [sum_range_succ, sub_eq_add_neg]

theorem partOf_unitOf (r : ℝ) : partOf p (unitOf n * r) = if n % 2 = p then r else 0 := by
  obtain h | h := n.mod_two_eq_zero_or_one <;> interval_cases p <;> simp [unitOf, h]

/-- The product of two complex numbers, in words. -/
theorem isTotal_cross (ha : ∀ p < 2, IsWord (a p) (partOf p z) ε)
    (hb : ∀ p < 2, IsWord (b p) (partOf p w) δ) :
    IsTotal 2 (up_cross p (a 0) (a 1) (b 0) (b 1))
      (partOf p (z * w)) (up_mul_error ε δ + up_mul_error ε δ) := by
  have one := (ha 0 two_pos).mul (hb p hp)
  --> one : IsWord (up_fix_mul (a 0) (b p)) (partOf 0 z * partOf p w) (up_mul_error ε δ)
  interval_cases p
  --> hp : 0 < 2;  one : IsWord (up_fix_mul (a 0) (b 0)) (partOf 0 z * partOf 0 w) (up_mul_error ε δ)
  --> ⊢ IsTotal 2 (up_cross 0 (a 0) (a 1) (b 0) (b 1)) (partOf 0 (z * w)) (up_mul_error ε δ + up_mul_error ε δ)
  · exact (one.2.add ((ha 1 one_lt_two).mul (hb 1 one_lt_two).neg).2).mono
      (by simp [sub_eq_add_neg]) le_rfl
  --> hp : 1 < 2;  one : IsWord (up_fix_mul (a 0) (b 1)) (partOf 0 z * partOf 1 w) (up_mul_error ε δ)
  --> ⊢ IsTotal 2 (up_cross 1 (a 0) (a 1) (b 0) (b 1)) (partOf 1 (z * w)) (up_mul_error ε δ + up_mul_error ε δ)
  · exact one.2.add ((ha 1 one_lt_two).mul (hb 0 two_pos)).2

/-- A part of a sum of real and imaginary terms. -/
theorem isTotal_parity (k : ℕ → ℕ) (h : ∀ i < n, IsWord (a i) (x i) (e i)) :
    IsTotal n (∑ i ∈ range n, if k i % 2 = p then a i else 0x8000000000000)
      (partOf p (∑ i ∈ range n, unitOf (k i) * x i)) (∑ i ∈ range n, e i) := by
  simp only [partOf_sum, partOf_unitOf hp]
  --> ⊢ IsTotal n … (∑ x_1 ∈ range n, if k x_1 % 2 = p then x x_1 else 0) (∑ i ∈ range n, e i)
  refine IsWord.sum fun i hi => ?_
  --> i : ℕ;  hi : i < n
  --> ⊢ IsWord (if k i % 2 = p then a i else 2251799813685248) (if k i % 2 = p then x i else 0) (e i)
  split_ifs
  --> h✝ : k i % 2 = p  ⊢ IsWord (a i) (x i) (e i)
  exacts [h i hi, isWord_zero (h i hi).nonneg]

end Jellium.TwoSided.Sea

end Jellium.Upper.TwoSided.Sea.Pairs

section Jellium.Upper.TwoSided.Kinetic.Powers

/-!
# A Laguerre series is a polynomial times a Gaussian

We multiply out the Laguerre polynomials, so that the checker can use Horner's rule. This file reads
`Monomials.py`, and its result is `up_derived_at_eq`.

## The folder

We bound the kinetic energy (`Total`), which has three parts.

* That of the meter's noise is explicit (`Meter`).
* If nothing moved, we would need only the variances of radial forces in the free sea. `Truncation`,
  `Spherical` and `RadialField` reduce these to radial integrals, `Tame` and `Accuracy` evaluate
  them, and `Forces` and `Static` draw the conclusions.
* The move adds an integral over triangles, whose corners are the ends of a dipole and a *spot*
  (`Integrand`). It involves the first two *moments* of the feedback's force. These are entire
  (`Insertion`) and bounded (`Cauchy`, `Schwarz`, `Fit`), so `Mesh` and `Lines` can reduce the
  integral to the solved dipoles. For those, `Enclosure` evaluates Wick's theorem (`Variance`), with
  the convolutions of `Pulls` and with the folder `Exchange`.

Series 0 and 1 are `J`, 2 is `C`, 3 is `θ`, 4 and 5 are the parts of `L`, and 6 is `N`. Series 7 and
8 imitate the kernel of `W - 1`, and series `9 + c` the function with which a local field changes
the variance in sea `c`.
-/

open Finset Numerics Jellium.Math Jellium.Growth
open scoped Shortcuts

namespace Jellium.TwoSided.Kinetic

theorem up_rising_pos (n : ℕ) : 0 < up_rising n := prod_pos fun _ _ => by positivity

theorem up_rising_succ (n : ℕ) : up_rising (n + 1) = up_rising n * (n + 3 / 2) := by
  norm_num [up_rising, prod_range_succ]

/-- The explicit coefficients obey Laguerre's recurrence. -/
theorem up_laguerre_power_recurrence (n k : ℕ) :
    (n + 2) * up_laguerre_power (n + 2) k =
      (2 * n + 7 / 2) * up_laguerre_power (n + 1) k - (n + 3 / 2) * up_laguerre_power n k -
        if k = 0 then 0 else up_laguerre_power (n + 1) (k - 1) := by
  have := up_rising_pos n
  --> this : 0 < up_rising n
  obtain _ | k := k
  --> ⊢ (↑n + 2) * up_laguerre_power (n + 2) 0 = (2 * ↑n + 7 / 2) * up_laguerre_power (n + 1) 0 - (↑n + 3 / 2) * up_laguerre_power n 0 - if 0 = 0 then 0 else up_laguerre_power (n + 1) (0 - 1)
  · have := up_rising_pos 0
    --> this : 0 < up_rising 0
    push_cast [up_laguerre_power, up_rising_succ, Nat.factorial_succ, Nat.choose_zero_right]
    --> ⊢ (↑n + 2) * ((-1) ^ 0 * 1 * (up_rising n * (↑n + 3 / 2) * (↑n + 1 + 3 / 2)) / (up_rising 0 * ((↑n + 1 + 1) * ((↑n + 1) * ↑n.factorial)))) = (2 * ↑n + 7 / 2) * ((-1) ^ 0 * 1 * (up_rising n * (↑n + 3 / 2)) / (up_rising 0 * ((↑n + 1) * ↑n.factorial))) - (↑n + 3 / 2) * ((-1) ^ 0 * 1 * up_rising n / (up_rising 0 * ↑n.factorial)) - 0
    field
  --> ⊢ (↑n + 2) * up_laguerre_power (n + 2) (k + 1) = (2 * ↑n + 7 / 2) * up_laguerre_power (n + 1) (k + 1) - (↑n + 3 / 2) * up_laguerre_power n (k + 1) - if k + 1 = 0 then 0 else up_laguerre_power (n + 1) (k + 1 - 1)
  have := up_rising_pos k
  --> this : 0 < up_rising k
  have h₁ (n : ℕ) : (n.choose k : ℝ) = (n + 1).choose (k + 1) * (k + 1) / (n + 1) :=
    eq_div_of_mul_eq (by positivity) (mod_cast (mul_comm ..).trans (Nat.add_one_mul_choose_eq n k))
  have h₂ (n : ℕ) : (n.choose (k + 1) : ℝ) = (n + 1).choose (k + 1) - n.choose k := by
    simp [Nat.choose_succ_succ']
  simp only [up_laguerre_power, up_rising_succ, Nat.factorial_succ, ite_eq_right k.succ_ne_zero,
    Nat.add_sub_cancel, h₂ n, h₂ (n + 1), h₁]
  push_cast
  field

/-- The Laguerre functions, with their polynomials multiplied out. -/
theorem laguerreFun_eq_sum (t : ℂ) {n N : ℕ} (h : n < N) :
    laguerreFun n t = (∑ k ∈ range N, up_laguerre_power n k * t ^ k) * .exp (-t / 2) := by
  induction n using Nat.twoStepInduction generalizing N with
  | zero =>
    --> h : 0 < N
    --> ⊢ laguerreFun 0 t = (∑ k ∈ range N, ↑(up_laguerre_power 0 k) * t ^ k) * Complex.exp (-t / 2)
    obtain ⟨N, rfl⟩ := Nat.exists_eq_add_of_le' h
    --> h : 0 < N + Nat.succ 0
    --> ⊢ laguerreFun 0 t = (∑ k ∈ range (N + Nat.succ 0), ↑(up_laguerre_power 0 k) * t ^ k) * Complex.exp (-t / 2)
    simp [laguerreFun, sum_range_succ', up_laguerre_power, up_rising]
  | one =>
    --> h : 1 < N
    --> ⊢ laguerreFun 1 t = (∑ k ∈ range N, ↑(up_laguerre_power 1 k) * t ^ k) * Complex.exp (-t / 2)
    obtain ⟨N, rfl⟩ := Nat.exists_eq_add_of_le' h
    --> h : 1 < N + Nat.succ 1
    --> ⊢ laguerreFun 1 t = (∑ k ∈ range (N + Nat.succ 1), ↑(up_laguerre_power 1 k) * t ^ k) * Complex.exp (-t / 2)
    norm_num [laguerreFun, sum_range_succ', up_laguerre_power, up_rising, Nat.choose,
      neg_add_eq_sub]
  | more n h₀ h₁ =>
    --> h₀ : ∀ {N : ℕ}, n < N → laguerreFun n t = (∑ k ∈ range N, ↑(up_laguerre_power n k) * t ^ k) * Complex.exp (-t / 2)
    --> h₁ : ∀ {N : ℕ}, n + 1 < N → laguerreFun (n + 1) t = (∑ k ∈ range N, ↑(up_laguerre_power (n + 1) k) * t ^ k) * Complex.exp (-t / 2)
    --> h : n + 2 < N
    --> ⊢ laguerreFun (n + 2) t = (∑ k ∈ range N, ↑(up_laguerre_power (n + 2) k) * t ^ k) * Complex.exp (-t / 2)
    obtain ⟨N, rfl⟩ := Nat.exists_eq_add_one.2 h.pos
    --> h : n + 2 < N + 1
    --> ⊢ laguerreFun (n + 2) t = (∑ k ∈ range (N + 1), ↑(up_laguerre_power (n + 2) k) * t ^ k) * Complex.exp (-t / 2)
    have key := sum_congr (rfl : range (N + 1) = _) fun k _ =>
      congr(($(up_laguerre_power_recurrence n k) : ℝ) * t ^ k)
    --> key : ∑ k ∈ range (N + 1), ↑((↑n + 2) * up_laguerre_power (n + 2) k) * t ^ k = ∑ k ∈ range (N + 1), ↑((2 * ↑n + 7 / 2) * up_laguerre_power (n + 1) k - (↑n + 3 / 2) * up_laguerre_power n k - if k = 0 then 0 else up_laguerre_power (n + 1) (k - 1)) * t ^ k
    push_cast [sub_mul, mul_assoc, sum_sub_distrib, ← mul_sum] at key
    --> key : (↑n + 2) * ∑ i ∈ range (N + 1), ↑(up_laguerre_power (n + 2) i) * t ^ i = (2 * ↑n + 7 / 2) * ∑ i ∈ range (N + 1), ↑(up_laguerre_power (n + 1) i) * t ^ i - (↑n + 3 / 2) * ∑ i ∈ range (N + 1), ↑(up_laguerre_power n i) * t ^ i - ∑ x ∈ range (N + 1), ↑(if x = 0 then 0 else up_laguerre_power (n + 1) (x - 1)) * t ^ x
    rw [sum_range_succ' fun k => ((ite .. : ℝ) : ℂ) * t ^ k] at key
    --> key : … = … - (∑ k ∈ range N, ↑(if k + 1 = 0 then 0 else up_laguerre_power (n + 1) (k + 1 - 1)) * t ^ (k + 1) + ↑(if 0 = 0 then 0 else up_laguerre_power (n + 1) (0 - 1)) * t ^ 0)
    simp only [Nat.succ_ne_zero, ite_false, ite_true, Nat.add_sub_cancel, pow_succ, ← mul_assoc,
      ← sum_mul, Complex.ofReal_zero] at key
    --> key : … = … - ((∑ i ∈ range N, ↑(up_laguerre_power (n + 1) i) * t ^ i) * t + 0 * t ^ 0)
    rw [laguerreFun, div_eq_iff (by norm_cast)]
    --> ⊢ (2 * ↑n + 7 / 2 - t) * laguerreFun (n + 1) t - (↑n + 3 / 2) * laguerreFun n t = … * (↑n + 2)
    linear_combination (2 * n + 7 / 2) * @h₁ (N + 1) (by omega) - t * @h₁ N (by omega) -
      (n + 3 / 2) * @h₀ (N + 1) (by omega) - Complex.exp (-t / 2) * key

theorem ofSq_eq_sum (F : Radial) (t : ℝ) :
    F.ofSq t = ((∑ k ∈ range F.size,
        (∑ n ∈ range F.size, F.coeff n * up_laguerre_power n k) * (t / F.width ^ 2) ^ k) *
      Real.exp (-(t / F.width ^ 2) / 2) : ℝ) := by
  push_cast [sum_mul]
  --> ⊢ F.ofSq ↑t = ∑ x ∈ range F.size, ∑ x_1 ∈ range F.size, ↑(F.coeff x_1) * ↑(up_laguerre_power x_1 x) * (↑t / ↑F.width ^ 2) ^ x * Complex.exp (-(↑t / ↑F.width ^ 2) / 2)
  rw [sum_comm]
  --> ⊢ F.ofSq ↑t = ∑ y ∈ range F.size, ∑ x ∈ range F.size, ↑(F.coeff y) * ↑(up_laguerre_power y x) * (↑t / ↑F.width ^ 2) ^ x * …
  refine sum_congr rfl fun n hn => ?_
  --> n : ℕ;  hn : n ∈ range F.size
  --> ⊢ ↑(F.coeff n) * laguerreFun n (↑t / ↑F.width ^ 2) = ∑ x ∈ range F.size, ↑(F.coeff n) * ↑(up_laguerre_power n x) * (↑t / ↑F.width ^ 2) ^ x * …
  simp only [laguerreFun_eq_sum _ (mem_range.1 hn), sum_mul, mul_sum, mul_assoc]

theorem up_power_sum_eq (N o s : ℕ) (t a : ℝ) :
    up_power_sum N o s t a = ∑ k ∈ range N, up_power o s k * t ^ k + a * t ^ N := by
  induction N generalizing a with
  --> ⊢ up_power_sum 0 o s t a = ∑ k ∈ range 0, up_power o s k * t ^ k + a * t ^ 0
  | zero => simp [up_power_sum]
  | succ N ih =>
    --> ih : ∀ (a : ℝ), up_power_sum N o s t a = ∑ k ∈ range N, up_power o s k * t ^ k + a * t ^ N
    --> ⊢ up_power_sum (N + 1) o s t a = ∑ k ∈ range (N + 1), up_power o s k * t ^ k + a * t ^ (N + 1)
    rw [up_power_sum, ite_eq_right N.succ_ne_zero, Nat.add_sub_cancel, ih, sum_range_succ]
    --> ⊢ ∑ k ∈ range N, up_power o s k * t ^ k + (up_power o s N + t * a) * t ^ N = ∑ x ∈ range N, up_power o s x * t ^ x + up_power o s N * t ^ N + a * t ^ (N + 1)
    ring

/-- The checker evaluates derivative `o` of series `s` by the squared length. -/
theorem up_derived_at_eq (o s : ℕ) (t : ℝ) : up_derived_at o s t = (derived o s).ofSq t := by
  simp only [ofSq_eq_sum, up_derived_at, up_power_sum_eq, zero_mul, add_zero]
  --> ⊢ ↑((∑ k ∈ range (up_series_size s), up_power o s k * (t / up_series_width s ^ 2) ^ k) * Real.exp (-(t / up_series_width s ^ 2) / 2)) = ↑((∑ k ∈ range (derived o s).size, (∑ n ∈ range (derived o s).size, (derived o s).coeff n * up_laguerre_power n k) * (t / (derived o s).width ^ 2) ^ k) * Real.exp (-(t / (derived o s).width ^ 2) / 2))
  rfl

theorem up_derived_at_norm_sq (o s : ℕ) (x : Space) :
    up_derived_at o s (‖x‖ ^ 2) = (derived o s).eval x := by
  rw [Radial.eval, ← Complex.ofReal_pow, ← up_derived_at_eq, Complex.ofReal_re]

end Jellium.TwoSided.Kinetic

end Jellium.Upper.TwoSided.Kinetic.Powers

section Jellium.Upper.TwoSided.Sea.Ends

/-!
# The kick as a profile

The kick depends on the squared distances from the two ends of the dipole. A complex radius moves
the point off the real space by its imaginary part. A complex angle may as well turn the ends, which
are near the origin. So the strip in the angle doesn't narrow with the radius.

`OnGrid.kick` bounds the growth of the kick, and `OnGrid.fades_kick` its tail.
-/

open MeasureTheory Real Finset Metric Numerics Jellium.Math Jellium.Kick Jellium.Dipoles
open Complex (I)
open scoped Shortcuts ComplexConjugate

namespace Jellium.TwoSided.Sea

/-- The squared distance from the point `z` of the axis. -/
noncomputable def gapSq (z r θ : ℝ) : ℝ := r ^ 2 - 2 * z * (r * cos θ) + z ^ 2

/-- Series `s`, centred at the point `z` of the axis. -/
noncomputable def around (s : ℕ) (z r θ : ℝ) : ℝ := up_series s (gapSq z r θ)

/-- About each point `z` of the axis, `f z` is at most a Gaussian. -/
structure UnderBell (f : ℝ → ℝ → ℝ → ℂ) (M a : ℝ) : Prop where
  pos : 0 < a
  continuous (z : ℝ) : Continuous (f z).uncurry
  le (z r θ : ℝ) : ‖f z r θ‖ ≤ M * exp (-a * gapSq z r θ)

/-- `t` is the square of a vector whose imaginary part is at most `Y`. -/
def InTube (Y : ℝ) (t : ℂ) : Prop := ∃ x y, IsSquareOf t x y ∧ |y| ≤ Y

/-- The squared distance of a complex point from `z` is `InTube`, and we keep track of both
components of that distance. -/
def GapInTube (Y z : ℝ) (r θ : ℂ) : Prop :=
  ∃ x y, (IsSquareOf (r ^ 2 - 2 * z * (r * θ.cos) + z ^ 2) x y ∧ |y| ≤ Y) ∧
    ‖r - z * θ.cos‖ ≤ x + Y ∧ ‖z * θ.sin‖ ≤ x + Y

/-- The angle of the kick. -/
noncomputable def kickAngle (c : ℕ) (r θ : ℝ) : ℝ :=
  around (c % 2) (up_offset c) r θ - around (c % 2) (-up_offset c) r θ

/-- The square root of the kick. -/
noncomputable def rootProfile (c : ℕ) (r θ : ℝ) : ℂ := cis (kickAngle c r θ / 2)

/-- The kick minus 1. -/
noncomputable def kickProfile (c : ℕ) (r θ : ℝ) : ℂ := cis (kickAngle c r θ) - 1

/-- The profiles of problem `c`, for the grid of a kind. -/
abbrev FitsGrid (c kind : ℕ) := IsProfile (up_ball_strip (2 * kind)) (up_polar_eta c kind)

/-- The profiles of problem `c` that may have all the orbitals of its basis. -/
abbrev IsSeaProfile (c kind : ℕ) := FitsGrid c kind (up_degrees c)

/-- The polar angle `b` of a fan. -/
noncomputable abbrev fanAngle (fan b : ℕ) : ℝ := up_half_angle (up_fan_rule fan) b

/-- Two bounds on the pair phases, and the assertions up to those of `Matrices.py`. -/
structure MatrixChecks : Prop where
  /-- In the strip, the imaginary parts of the pair phases are bounded. -/
  height : ∀ s < 2, ∀ t, InTube up_sea_strip t → |((series s).ofSq t).im| ≤ up_sea_height s
  /-- The angle of each kick is at most its swing. -/
  swing : ∀ c < up_problems, ∀ x y : Space, ‖x - y‖ ≤ up_dipole_length (c / 2) →
    |(series (c % 2)).eval x - (series (c % 2)).eval y| ≤ up_sea_swing c
  widths : SeriesChecks
  rules : ∀ q < up_halves, IsHalfRule q
  /-- The words of `Orbitals.py` are in range. -/
  orbitals : 3 < up_kinds ∧ up_most 0 ≤ 99 ∧
    ∀ n < up_most 0, (∀ sea < up_seas, ∀ kind < up_kinds, ∀ i < up_half_size (2 * kind),
        up_inside (up_zernike_word sea kind i n) = 1) ∧
      (∀ fan < up_fans, ∀ b < up_fan_size fan, ∀ m < n + 1,
        up_inside (up_meridian_word (up_meridian_line fan b m + n)) = 1) ∧
      (∀ sea < up_seas, ∀ o < n + 1, ∀ i < up_half_size 0,
        up_inside (up_zernike_test sea n o i) = 1) ∧
      ∀ o < n + 1, ∀ m < o + 1,
        (∀ b < up_angles, up_inside (up_meridian_test (up_spoke m n o + b)) = 1) ∧
        ∑ b ∈ range up_angles, |up_meridian_share m n o b| ≤ 1.09
  /-- The strips, the bases and the fans of the problems are admissible. -/
  problems : (∀ s < 3, up_fade_slope s ∈ Set.Ioo 0 1) ∧
    (∀ kind < 3, up_ball_strip (2 * kind) ≤ up_sea_strip) ∧
    ∀ c < up_problems, up_degrees c ≤ up_outer c ∧ up_outer c ≤ up_most 0 ∧ 0 < up_offset c ∧
      up_sea_swing c < π / 2 ∧ (∀ z < 2, up_fan c z < up_fans) ∧
      (up_outer c = 0 ∨ 0 < up_fermi (up_sea_of c))
  /-- The words of `Matrices.py` are in range. -/
  matrices : (∀ c < up_problems,
      (∀ part < 2, ∀ b < up_angles, ∀ i < up_half_size 0, up_inside (up_kick_word c part b i) = 1) ∧
      ∀ n < up_outer c, ∀ o < n + 1, ∀ b < up_angles, up_inside (up_ray (up_spoke c n o + b)) = 1) ∧
    ∀ which < 2, ∀ q < up_rack_size which, up_inside (up_stored which q) = 1

/-- The `MatrixChecks` hold, and there is such a problem and such a kind. -/
structure OnGrid (c kind : ℕ) : Prop extends MatrixChecks where
  problem_lt : c < up_problems
  kind_lt : kind < up_kinds

variable {c kind fan q s m n l i b L : ℕ} {a Y M z slope : ℝ} {f : ℝ → ℝ → ℂ}

theorem norm_sub_onAxis (z r θ φ : ℝ) : ‖r • bearing θ φ - onAxis z‖ ^ 2 = gapSq z r θ := by
  rw [norm_sub_onAxis_sq, norm_smul, norm_bearing]; /-> ⊢ (‖r‖ * 1) ^ 2 - 2 * z * (r • bearing θ φ).ofLp 2 + z ^ 2 = gapSq z r θ -/ simp [gapSq, bearing]

theorem around_eq (s : ℕ) (z r θ φ : ℝ) :
    (series s).eval (r • bearing θ φ - onAxis z) = around s z r θ := by
  rw [← (up_series_eq ..).1, norm_sub_onAxis, around]

theorem around_colatitude (s : ℕ) (z : ℝ) (x : Space) :
    around s z ‖x‖ (colatitude x) = (series s).eval (x - onAxis z) := by
  rw [← around_eq _ _ _ _ (longitude x), polar_coordinates]

theorem upright_eq (c : ℕ) :
    upright (up_dipole_length (c / 2)) = (onAxis (up_offset c), onAxis (-up_offset c)) := by
  rw [upright, neg_div, up_offset]

theorem seaKick_eq (c : ℕ) (x : Space) : seaKick c x = cis (kickAngle c ‖x‖ (colatitude x)) := by
  simp only [kickAngle, around_colatitude, seaKick, dipoleKick, upright_eq]

theorem rootProfile_sq (c : ℕ) (r θ : ℝ) :
    rootProfile c r θ * rootProfile c r θ = cis (kickAngle c r θ) := by
  rw [rootProfile, ← cis_add, add_halves]

/-- Complex polar coordinates give a point of a tube. -/
theorem gapInTube {r θ : ℂ} {y : ℝ} (h : (r - z * θ.cos).im ^ 2 + (z * θ.sin).im ^ 2 = y ^ 2)
    (hy : |y| ≤ Y) : GapInTube Y z r θ := by
  rw [GapInTube, show r ^ 2 - 2 * z * (r * θ.cos) + z ^ 2 = (r - z * θ.cos) ^ 2 + (z * θ.sin) ^ 2 by
    linear_combination -z ^ 2 * θ.sin_sq_add_cos_sq]
  --> ⊢ ∃ x y, (IsSquareOf ((r - ↑z * Complex.cos θ) ^ 2 + (↑z * Complex.sin θ) ^ 2) x y ∧ |y| ≤ Y) ∧ ‖r - ↑z * Complex.cos θ‖ ≤ x + Y ∧ ‖↑z * Complex.sin θ‖ ≤ x + Y
  generalize r - z * θ.cos = a, z * θ.sin = b at h
  --> a b : ℂ;  h : a.im ^ 2 + b.im ^ 2 = y ^ 2
  --> ⊢ ∃ x y, (IsSquareOf (a ^ 2 + b ^ 2) x y ∧ |y| ≤ Y) ∧ ‖a‖ ≤ x + Y ∧ ‖b‖ ≤ x + Y
  refine ⟨√(a.re ^ 2 + b.re ^ 2), y, ⟨?_, hy⟩, ?_⟩
  --> ⊢ IsSquareOf (a ^ 2 + b ^ 2) (√(a.re ^ 2 + b.re ^ 2)) y
  · rw [IsSquareOf, sq_sqrt (by positivity), Complex.add_re]
    --> ⊢ (a ^ 2).re + (b ^ 2).re = a.re ^ 2 + b.re ^ 2 - y ^ 2 ∧ ‖a ^ 2 + b ^ 2‖ ≤ a.re ^ 2 + b.re ^ 2 + y ^ 2
    exact ⟨by linear_combination (isSquareOf_sq a).1 + (isSquareOf_sq b).1 - h,
      by linear_combination norm_add_le_of_le (isSquareOf_sq a).2 (isSquareOf_sq b).2 + h⟩
  --> ⊢ ‖a‖ ≤ √(a.re ^ 2 + b.re ^ 2) + Y ∧ ‖b‖ ≤ √(a.re ^ 2 + b.re ^ 2) + Y
  · constructor <;> refine (Complex.norm_le_abs_re_add_abs_im _).trans
        (add_le_add (abs_le_sqrt ?_) ((sq_le_sq.1 ?_).trans hy)) <;>
      simp [← h, sq_nonneg]

/-- The norm of a Gaussian about a point of the axis, outside a ball. -/
theorem UnderBell.fades {f} (h : UnderBell f M a) (R z : ℝ) :
    Fades R (f z) (M * up_bell_fade a (R - |z|)) := by
  obtain ⟨ha, hf, le⟩ := h
  --> ha : 0 < a;  hf : ∀ (z : ℝ), Continuous (Function.uncurry (f z))
  --> le : ∀ (z r θ : ℝ), ‖f z r θ‖ ≤ M * rexp (-a * gapSq z r θ)
  have h₀ := nonneg_of_mul_nonneg_left ((norm_nonneg _).trans (le z 0 0)) (exp_pos _)
  --> h₀ : 0 ≤ M
  have meas : Measurable (axial (f z)) :=
    (hf z).measurable.comp (measurable_norm.prodMk (Complex.measurable_arg.comp (by fun_prop)))
  rw [Fades, ← NormLe.indicator_iff measurableSet_ball.compl, up_bell_fade, two_mul, ← mul_assoc]
  --> ⊢ NormLe volume ((ball 0 R)ᶜ.indicator (axial (f z))) (M * rexp (-(0.98 * a) * max (R - |z|) 0 ^ 2) * √(√(π / (2e-2 * a + 2e-2 * a)) ^ 3))
  refine ((normLe_gaussian (a := 0.02 * a) (by positivity)).comp
    (measurePreserving_sub_right _ (onAxis z))).of_le
    (meas.aestronglyMeasurable.indicator measurableSet_ball.compl) (by positivity) fun x => ?_
  --> x : Space  ⊢ ‖(ball 0 R)ᶜ.indicator (axial (f z)) x‖ ≤ … * ‖↑(gaussian (2e-2 * a) (x - onAxis z))‖
  by_cases hx : x ∈ (ball 0 R)ᶜ
  swap
  --> hx : x ∉ (ball 0 R)ᶜ
  · rw [Set.indicator_of_notMem hx, norm_zero]; /-> ⊢ 0 ≤ M * rexp (-(0.98 * a) * max (R - |z|) 0 ^ 2) * ‖↑(gaussian (2e-2 * a) (x - onAxis z))‖ -/ positivity
  --> hx : x ∈ (ball 0 R)ᶜ
  have : max (R - |z|) 0 ≤ ‖x - onAxis z‖ :=
    max_le (le_trans (by simpa [norm_onAxis] using hx) (norm_sub_norm_le ..)) (norm_nonneg _)
  rw [Set.indicator_of_mem hx, norm_gaussian, mul_assoc, gaussian, ← exp_add]
  --> ⊢ ‖axial (f z) x‖ ≤ M * rexp (-(0.98 * a) * max (R - |z|) 0 ^ 2 + -(2e-2 * a) * ‖x - onAxis z‖ ^ 2)
  refine (le ..).trans (mul_le_mul_of_nonneg_left (exp_le_exp.2 ?_) h₀)
  --> ⊢ -a * gapSq z ‖x‖ (colatitude x) ≤ -(0.98 * a) * max (R - |z|) 0 ^ 2 + -(2e-2 * a) * ‖x - onAxis z‖ ^ 2
  rw [← norm_sub_onAxis _ _ _ (longitude x), polar_coordinates]
  --> ⊢ -a * ‖x - onAxis z‖ ^ 2 ≤ -(0.98 * a) * max (R - |z|) 0 ^ 2 + -(2e-2 * a) * ‖x - onAxis z‖ ^ 2
  linear_combination 0.98 * a * pow_le_pow_left₀ (le_max_right ..) this 2

theorem up_bell_rate_pos (hw : 0 < up_series_width s) (hl : slope ∈ Set.Ioo 0 1) :
    0 < up_bell_rate s slope := div_pos hl.1 (by positivity)

/-- A series is below a Gaussian. -/
theorem underBell_around (hw : 0 < up_series_width s) (hl : slope ∈ Set.Ioo 0 1) :
    UnderBell (around s · · ·) (up_series_height s slope) (up_bell_rate s slope) := by
  refine ⟨up_bell_rate_pos hw hl, fun z => ?_, fun z r θ => ?_⟩
  --> z : ℝ  ⊢ Continuous (Function.uncurry fun x2 x3 => ↑(around s z x2 x3))
  · simp only [around, up_series_eq_ofSq, gapSq]; /-> ⊢ Continuous (Function.uncurry fun x2 x3 => (series s).ofSq ↑(x2 ^ 2 - 2 * z * (x2 * cos x3) + z ^ 2)) -/ fun_prop
  --> z r θ : ℝ
  --> ⊢ ‖↑(around s z r θ)‖ ≤ up_series_height s slope * rexp (-up_bell_rate s slope * gapSq z r θ)
  · rw [← around_eq _ _ _ _ 0, ← norm_sub_onAxis _ _ _ 0, Complex.norm_real]
    --> ⊢ ‖(series s).eval (r • bearing θ 0 - onAxis z)‖ ≤ up_series_height s slope * rexp (-up_bell_rate s slope * ‖r • bearing θ 0 - onAxis z‖ ^ 2)
    exact (series s).abs_eval_le hl _

theorem IsHalfRule.centred_eq (h : IsHalfRule q) (hb : b < up_half_size q) (z r : ℝ) :
    up_centred s z r (up_half_node q b) = around s z r (up_half_angle q b) := by
  rw [around, gapSq, h.cos_angle hb, up_centred, ← Complex.ofReal_inj, Kinetic.up_derived_at_eq,
    Growth.derived_zero, (up_series_eq_ofSq ..).1]

theorem IsHalfRule.angle_eq (h : IsHalfRule q) (hb : b < up_half_size q) (r : ℝ) :
    up_grid_angle c r (up_half_node q b) = kickAngle c r (up_half_angle q b) := by
  simp only [up_grid_angle, h.centred_eq hb, kickAngle]

namespace MatrixChecks

variable (H : MatrixChecks)
include H

theorem polar : IsHalfRule up_polar := H.rules _ (by rw [up_halves]; /-> ⊢ up_polar < up_polar + 2 + up_fans -/ omega)

theorem fan_rule (h : fan < up_fans) : IsHalfRule (up_fan_rule fan) :=
  H.rules _ (Nat.add_lt_add_left h _)

theorem meridian_eq (hb : b < up_angles) :
    up_meridian b m l = meridian m l (up_half_angle up_polar b) :=
  up_meridian_at_eq (H.polar.cos_angle hb)

/-- The words for the harmonics at the angles of a fan. -/
theorem isWord_meridian (h : fan < up_fans) (hb : b < up_fan_size fan) (hm : m ≤ l)
    (hl : l < up_most 0) :
    IsWord (up_meridian_word (up_meridian_line fan b m + l))
      (meridian m l (fanAngle fan b) / 4) up_ulp := by
  have := (H.orbitals.2.2 l hl).2.1 fan h b hb m (by omega)
  --> this : up_inside (up_meridian_word (up_meridian_line fan b m + l)) = 1
  simp only [up_meridian_word, up_meridian_line, digits_spec hl, digits_spec (hm.trans_lt hl),
    digits_spec h, hm, hb, and_self, ite_true] at this ⊢
  --> this : up_inside (up_word (up_meridian_at m l (up_half_node (up_fan_rule fan) b) / 4)) = 1
  --> ⊢ IsWord (up_word (up_meridian_at m l (up_half_node (up_fan_rule fan) b) / 4)) (meridian m l (fanAngle fan b) / 4) up_ulp
  exact (isWord_word this).mono
    (congrArg (· / 4) (up_meridian_at_eq ((H.fan_rule h).cos_angle hb))) le_rfl

theorem width_pos (c : ℕ) : 0 < up_series_width (c % 2) :=
  H.widths.2 _ (by have := H.widths.1; /-> this : 3 < up_series_count  ⊢ c % 2 < up_series_count -/ omega)

theorem onGrid (hc : c < up_problems) (h : kind ≤ 3 := by omega) : OnGrid c kind :=
  ⟨H, hc, h.trans_lt H.orbitals.1⟩

end MatrixChecks

namespace OnGrid

variable (H : OnGrid c kind)
include H

theorem radial : IsHalfRule (2 * kind) :=
  H.rules _ (by have := H.kind_lt; rw [up_halves, up_polar]; /-> this : kind < up_kinds  ⊢ 2 * kind < 2 * up_kinds + 2 + up_fans -/ omega)

theorem momentum : IsHalfRule (2 * kind + 1) :=
  H.rules _ (by have := H.kind_lt; rw [up_halves, up_polar]; /-> this : kind < up_kinds  ⊢ 2 * kind + 1 < 2 * up_kinds + 2 + up_fans -/ omega)

theorem outer_le : up_outer c ≤ up_most 0 := (H.problems.2.2 c H.problem_lt).2.1

theorem degrees_le : up_degrees c ≤ up_most 0 := (H.problems.2.2 c H.problem_lt).1.trans H.outer_le

theorem offset_pos : 0 < up_offset c := (H.problems.2.2 c H.problem_lt).2.2.1

theorem fan_lt : up_fan c (kind % 2) < up_fans :=
  (H.problems.2.2 c H.problem_lt).2.2.2.2.1 _ (kind.mod_lt two_pos)

/-- An empty sea has no orbitals. -/
theorem filled (h : L ≤ up_outer c) : L = 0 ∨ (0 : ℝ) < seaOf c :=
  (H.problems.2.2 c H.problem_lt).2.2.2.2.2.imp_left fun _ => by omega

theorem eta_pos : 0 < up_polar_eta c kind :=
  arsinh_pos_iff.2 (div_pos H.radial.ball_strip_pos H.offset_pos)

theorem label (hi : i < up_sector c m) : IsLabel (up_degrees c) m i := isLabel_of_lt H.degrees_le hi

theorem zernike_eq (hi : i < up_half_size (2 * kind)) :
    up_zernike s kind i n = seaRadial (fermi s) n (up_ball_radius (2 * kind) i) :=
  (ite_eq_left hi).trans (up_zernike_at_eq (H.radial.ball_radius_pos hi))

theorem const (h : 0 ≤ M) : FitsGrid c kind L 0 0 M fun _ _ => M :=
  .const H.radial.ball_strip_pos H.eta_pos h

theorem sum {f : ℕ → ℝ → ℝ → ℂ} {M : ℕ → ℝ} (h : ∀ i < n, FitsGrid c kind L m l (M i) (f i)) :
    FitsGrid c kind L m l (∑ i ∈ range n, M i) fun r θ => ∑ i ∈ range n, f i r θ :=
  .sum H.radial.ball_strip_pos H.eta_pos h

theorem basis (hi : i < up_sector c m) :
    IsSeaProfile c kind m 1 √up_sea (basisProfile (seaOf c) m i) :=
  (H.label hi).isProfile H.radial.ball_strip_pos H.eta_pos

/-- The strips of a grid keep a point within the tubes about both ends. -/
theorem of_gaps (G : ℂ → ℂ → ℂ)
    (le : ∀ r θ, |θ.im| ≤ up_polar_eta c kind →
      (∀ z, |z| = |up_offset c| → GapInTube (up_ball_strip (2 * kind)) z r θ) → ‖G r θ‖ ≤ M)
    (hG : Differentiable ℂ G.uncurry) (e : ∀ r θ : ℝ, G r θ = f r θ)
    (mirror : ∀ r θ, f (-r) θ = conj (f r θ))
    (lift : ∀ α : ℝ, ∃ F : Space → ℂ,
      Continuous F ∧ ∀ r θ φ : ℝ, F (r • bearing θ φ) = f r θ * cos (m * φ + α)) :
    FitsGrid c kind L m 0 M f := by
  refine ⟨lift, mirror, fun θ => ?_, fun r => ?_⟩
  --> θ : ℝ  ⊢ HasExpType (up_ball_strip (2 * kind)) (↑0) M fun x => f x θ
  · exact Strip.of_entire (g := (G · θ)) H.radial.ball_strip_pos (by fun_prop) (e · θ) fun x hx =>
      (le _ _ (by simpa using H.eta_pos.le) fun _ _ => gapInTube (by simp) hx.le).trans (by simp)
  --> r : ℝ  ⊢ HasExpType (up_polar_eta c kind) (↑0 * ↑L) M (f r)
  refine Strip.of_entire (g := G r) H.eta_pos (by fun_prop) (e r) fun x hx =>
    (le _ _ hx.le fun z hz => gapInTube (y := z * sinh x.im) ?_ ?_).trans (by simp)
  --> x : ℂ;  hx : |x.im| < up_polar_eta c kind;  z : ℝ;  hz : |z| = |up_offset c|
  --> ⊢ (↑r - ↑z * Complex.cos x).im ^ 2 + (↑z * Complex.sin x).im ^ 2 = (z * sinh x.im) ^ 2
  · simp [← Complex.cos_sub_pi_div_two, cos_re_im, sin_sub_pi_div_two, mul_pow, cos_sq']; /-> ⊢ z ^ 2 * (sin x.re ^ 2 * sinh x.im ^ 2) + z ^ 2 * ((1 - sin x.re ^ 2) * sinh x.im ^ 2) = z ^ 2 * sinh x.im ^ 2 -/ ring
  --> x : ℂ;  hx : |x.im| < up_polar_eta c kind;  z : ℝ;  hz : |z| = |up_offset c|
  --> ⊢ |z * sinh x.im| ≤ up_ball_strip (2 * kind)
  · rw [abs_mul, hz, abs_sinh, abs_of_pos H.offset_pos, ← le_div_iff₀' H.offset_pos]
    --> ⊢ sinh |x.im| ≤ up_ball_strip (2 * kind) / up_offset c
    exact (sinh_le_sinh.2 hx.le).trans (sinh_arsinh _).le

/-- An entire function of a series at the two ends is a profile. -/
theorem ends (Φ : ℂ × ℂ → ℂ) (hΦ : Differentiable ℂ Φ)
    (mirror : ∀ a b : ℝ, Φ (b, a) = conj (Φ (a, b)))
    (h : ∀ a b, InTube (up_ball_strip (2 * kind)) a → InTube (up_ball_strip (2 * kind)) b →
      ‖Φ ((series s).ofSq a, (series s).ofSq b)‖ ≤ M) :
    FitsGrid c kind L 0 0 M
      fun r θ => Φ (around s (up_offset c) r θ, around s (-up_offset c) r θ) := by
  have hc := hΦ.continuous
  --> hc : Continuous Φ
  refine H.of_gaps _ (fun r θ _ gap => h _ _ (Exists₂.imp (fun _ _ => And.left) (gap _ rfl))
    (Exists₂.imp (fun _ _ => And.left) (gap _ (abs_neg _)))) ?_ ?_ ?_ fun α =>
      ⟨fun x => Φ ((series s).eval (x - onAxis (up_offset c)),
          (series s).eval (x - onAxis (-up_offset c))) * cos α,
        by fun_prop, by simp [around_eq]⟩
  --> ⊢ Differentiable ℂ (Function.uncurry fun r θ => Φ ((series s).ofSq (r ^ 2 - 2 * ↑(up_offset c) * (r * Complex.cos θ) + ↑(up_offset c) ^ 2), (series s).ofSq (r ^ 2 - 2 * ↑(-up_offset c) * (r * Complex.cos θ) + ↑(-up_offset c) ^ 2)))
  exacts [by fun_prop, by simp [around, up_series_eq_ofSq, gapSq],
    by simp [← mirror, around, gapSq]]

/-- The growth of the root of the kick. It is too fast for kind 3, whose wide strip is for the
tails. -/
theorem root (hk : kind < 3 := by omega) :
    FitsGrid c kind L 0 0 (exp (up_sea_height (c % 2))) (rootProfile c) := by
  refine (H.ends (s := c % 2) (fun p => .exp ((p.1 - p.2) / 2 * I)) (by fun_prop) (fun a b => ?_)
    fun a b ha hb => ?_).congr (by simp [rootProfile, kickAngle, cis])
  --> a b : ℝ
  --> ⊢ Complex.exp (((↑b, ↑a).1 - (↑b, ↑a).2) / 2 * I) = (starRingEnd ℂ) (Complex.exp (((↑a, ↑b).1 - (↑a, ↑b).2) / 2 * I))
  · simp [← Complex.exp_conj, map_ofNat]; /-> ⊢ Complex.exp ((↑b - ↑a) / 2 * I) = Complex.exp (-((↑a - ↑b) / 2 * I)) -/ ring_nf
  --> a b : ℂ;  ha : InTube (up_ball_strip (2 * kind)) a;  hb : InTube (up_ball_strip (2 * kind)) b
  --> ⊢ ‖Complex.exp ((((series (c % 2)).ofSq a, (series (c % 2)).ofSq b).1 - ((series (c % 2)).ofSq a, (series (c % 2)).ofSq b).2) / 2 * I)‖ ≤ rexp (up_sea_height (c % 2))
  · have (t) (h : InTube _ t) := H.height _ (c.mod_lt two_pos) t
      (Exists₂.imp (fun _ _ => And.imp_right (H.problems.2.1 _ hk).trans') h)
    --> this : ∀ (t : ℂ), InTube (up_ball_strip (2 * kind)) t → |((series (c % 2)).ofSq t).im| ≤ up_sea_height (c % 2)
    simp only [Complex.norm_exp, exp_le_exp, Complex.mul_I_re, Complex.div_ofNat_im, Complex.sub_im]
    --> ⊢ -((((series (c % 2)).ofSq a).im - ((series (c % 2)).ofSq b).im) / 2) ≤ up_sea_height (c % 2)
    linarith [abs_le.1 (this a ha), abs_le.1 (this b hb)]

/-- The growth of the kick at complex radii and angles. -/
theorem kick (hk : kind < 3 := by omega) :
    FitsGrid c kind L 0 0 (up_kick_growth c) (kickProfile c) :=
  (((H.root.pair H.root).sub (H.const zero_le_one)).mono le_rfl (by rw [up_kick_growth, sq])).congr
    fun r θ => by rw [rootProfile_sq, kickProfile, Complex.ofReal_one]

/-- The `L²` tail of anything that is bounded by the angle of the kick. -/
theorem fades_of_le_angle (hf : Measurable (axial f)) (le : ∀ r θ, ‖f r θ‖ ≤ |kickAngle c r θ|)
    (R : ℝ) : Fades R f (up_kick_fade c R) := by
  have h := (underBell_around (H.width_pos c) (H.problems.1 (c % 2) (by omega))).fades R
  --> h : ∀ (z : ℝ), Fades R (fun x2 x3 => ↑(around (c % 2) z x2 x3)) (up_series_height (c % 2) (up_fade_slope (c % 2)) * up_bell_fade (up_bell_rate (c % 2) (up_fade_slope (c % 2))) (R - |z|))
  exact (((h (up_offset c)).sub (h (-up_offset c))).of_le hf.aestronglyMeasurable zero_le_one
    fun x => (le ..).trans_eq (by rw [one_mul, ← Complex.ofReal_sub, Complex.norm_real]; rfl)).mono
    (by simp [up_kick_fade, up_fade, abs_of_pos H.offset_pos, two_mul])

theorem fades_kick (R : ℝ) : Fades R (kickProfile c) (up_kick_fade c R) :=
  H.fades_of_le_angle ((H.onGrid (kind := 0) H.problem_lt).kick (L := 0)).measurable
    (fun _ _ => norm_cis_sub_one_le _) R

end OnGrid

end Jellium.TwoSided.Sea

end Jellium.Upper.TwoSided.Sea.Ends

section Jellium.Upper.TwoSided.Sea.Elements

/-!
# The matrix of a kick

An element is summed over the radii first, since that sum depends only on the two degrees. Most are
tiny and are dropped, which makes products cheap. The leak needs no matrix at all: it is the kick,
weighted with the density that the basis lacks.

This file reads `Matrices.py`, and its result is `OnGrid.areMatrices`.
-/

open MeasureTheory Real Finset Metric Numerics Jellium.Math Jellium.Kick Jellium.Dipoles
open Complex (I)
open scoped Shortcuts ComplexConjugate

namespace Jellium.TwoSided.Sea

variable {kF : Fermi} {c kind sea which m n o t u i j b d w L : ℕ}

theorem up_transfer_comm (c which n o : ℕ) : up_transfer c which n o = up_transfer c which o n := by
  rw [up_transfer, max_comm, min_comm, up_transfer]

theorem up_apart_comm (n o : ℕ) : up_apart n o = up_apart o n := add_comm ..

theorem mem_of_apart_lt (h : up_apart n o < d) : o ∈ Set.Ico (n + 1 - d) (n + d) := by
  rw [up_apart] at h; /-> h : n - o + (o - n) < d -/ constructor <;> omega

theorem up_element_comm (c m i j : ℕ) : up_element c m i j = up_element c m j i := by
  simp only [up_element, up_trimmed, spoke_comm _ (up_ell m i), spoke_comm _ (m + up_level i),
    up_apart_comm (up_ell m i), up_transfer_comm _ _ (m + up_level i)]

theorem le_widest (h : o < L) (c n : ℕ) : up_transfer c 0 n o ≤ up_widest L c n := by
  induction L with
  --> h : o < 0  ⊢ up_transfer c 0 n o ≤ up_widest 0 c n
  | zero => omega
  --> ih : o < L → up_transfer c 0 n o ≤ up_widest L c n;  h : o < L + 1
  --> ⊢ up_transfer c 0 n o ≤ up_widest (L + 1) c n
  | succ L ih => rw [up_widest]; /-> ⊢ up_transfer c 0 n o ≤ if L + 1 = 0 then 0 else max (up_widest (L + 1 - 1) c n) (up_transfer c 0 n (L + 1 - 1)) -/ grind

/-- Dropping an entry adds at most the cut to its error. -/
theorem isTotal_trimmed {x ε : ℝ} (h : up_inside w = 1 → IsWord w x ε)
    (inside : up_inside (up_trimmed c which n o d w) = 1) :
    IsTotal 1 (up_trimmed c which n o d w) x (ε + up_matrix_cut c which * up_ulp) := by
  have u := up_ulp_pos
  --> u : 0 < up_ulp
  unfold up_trimmed at *
  --> inside : up_inside (if d < up_transfer c which n o ∨ up_inside w ≠ 1 then w else if up_modulus w ≤ up_matrix_cut c which then 2251799813685248 else 0) = 1
  --> ⊢ IsTotal 1 (if d < up_transfer c which n o ∨ up_inside w ≠ 1 then w else if up_modulus w ≤ up_matrix_cut c which then 2251799813685248 else 0) x …
  split_ifs at inside ⊢ with kept small
  --> kept : d < up_transfer c which n o ∨ up_inside w ≠ 1;  inside : up_inside w = 1
  --> ⊢ IsTotal 1 w x (ε + ↑(up_matrix_cut c which) * up_ulp)
  · exact (h inside).2.mono rfl (le_add_of_nonneg_right (by positivity))
  --> kept : ¬(d < up_transfer c which n o ∨ up_inside w ≠ 1);  small : up_modulus w ≤ up_matrix_cut c which
  --> inside : up_inside 2251799813685248 = 1
  --> ⊢ IsTotal 1 2251799813685248 x (ε + ↑(up_matrix_cut c which) * up_ulp)
  · grw [IsTotal, ← small, up_modulus_mul, add_comm, abs_sub_le _ (wordValue w)]
    --> ⊢ |up_fix_value 1 2251799813685248 - wordValue w| + |wordValue w - x| ≤ |wordValue w| + ε
    exact add_le_add (by norm_num [up_fix_value_eq]) (h (by omega)).2
  --> kept : ¬(d < up_transfer c which n o ∨ up_inside w ≠ 1)
  --> small : ¬up_modulus w ≤ up_matrix_cut c which;  inside : up_inside 0 = 1
  --> ⊢ IsTotal 1 0 x (ε + ↑(up_matrix_cut c which) * up_ulp)
  · simp [up_inside] at inside

/-- An entry that isn't 0 has not been dropped. -/
theorem lt_transfer (inside : up_inside (up_trimmed c which n o d w) = 1)
    (h : wordValue (up_trimmed c which n o d w) ≠ 0) : d < up_transfer c which n o := by
  unfold up_trimmed at *
  --> inside : up_inside (if d < up_transfer c which n o ∨ up_inside w ≠ 1 then w else if up_modulus w ≤ up_matrix_cut c which then 2251799813685248 else 0) = 1
  --> h : wordValue (if d < up_transfer c which n o ∨ up_inside w ≠ 1 then w else if up_modulus w ≤ up_matrix_cut c which then 2251799813685248 else 0) ≠ 0
  split_ifs at inside h
  --> h✝ : d < up_transfer c which n o ∨ up_inside w ≠ 1;  inside : up_inside w = 1;  h : wordValue w ≠ 0
  exacts [by omega, by norm_num [up_fix_value_eq] at h, by simp [up_inside] at inside]

namespace OnGrid

section

variable (H : OnGrid c kind)
include H

theorem isKick : IsKick (seaKick c) :=
  isKick_dipoleKick (Radial.isSchwartz (F := series _) (H.width_pos c)).integrable.re _

theorem integrable_kick : Integrable fun x => ‖seaKick c x - 1‖ ^ 2 := by
  simpa only [sq] using! H.isKick.2.norm.mul_of_top_right H.isKick.memLp_sub_one.norm

/-- Where an entry is stored. -/
theorem matrix_spec (hw : which < 2) (hi : i < up_sector c m) (h : j ≤ i) :
    up_inside (up_matrix which c m i j) = 1 ∧
    up_matrix which c m i j = (if which = 0 then up_element else up_defect_element) c m i j := by
  obtain ⟨hk, e⟩ : 100 * c + m < 100 * up_problems ∧ (100 * c + m) / 100 = c ∧
      (100 * c + m) % 100 = m := by
    have := (H.label hi).1.trans_le (H.degrees_le.trans H.orbitals.2.1)
    --> this : m + up_level i < 99
    have := H.problem_lt
    --> this : c < up_problems
    omega
  have s := stair_spec h hi (le_add_right (up_labels_mono ((Nat.sub_le ..).trans H.degrees_le)))
  --> s : up_stair_place i j < up_stair (up_sector c m) ∧ up_stair_line (up_stair_place i j) = i ∧ up_stair_column (up_stair_place i j) = j
  have s' := sheet_spec (i := 0) which (hk.trans_eq (ite_eq_left hw).symm)
    (one_pos.trans_eq (ite_eq_left hw).symm)
    (s.1.trans_eq (by rw [up_sheet_width, ite_eq_left hw, e.1, e.2]))
  --> s' : up_sheet_line which (100 * c + m) 0 + up_stair_place i j < up_rack_size which ∧ up_sheet_of which (up_sheet_line which (100 * c + m) 0 + up_stair_place i j) = 100 * c + m ∧ up_line_of which (100 * c + m) (up_sheet_line which (100 * c + m) 0 + up_stair_place i j) = 0 ∧ up_column_of which (100 * c + m) (up_sheet_line which (100 * c + m) 0 + up_stair_place i j) = up_stair_place i j
  simp only [up_sheet_line, zero_mul, add_zero] at s'
  --> s' : up_sheet_start which (100 * c + m) + up_stair_place i j < up_rack_size which ∧ up_sheet_of which (up_sheet_start which (100 * c + m) + up_stair_place i j) = 100 * c + m ∧ up_line_of which (100 * c + m) (up_sheet_start which (100 * c + m) + up_stair_place i j) = 0 ∧ up_column_of which (100 * c + m) (up_sheet_start which (100 * c + m) + up_stair_place i j) = up_stair_place i j
  rw [up_matrix]
  --> ⊢ up_inside (up_stored which (up_sheet_start which (100 * c + m) + up_stair_place i j)) = 1 ∧ up_stored which (up_sheet_start which (100 * c + m) + up_stair_place i j) = …
  refine ⟨H.matrices.2 _ hw _ s'.1, ?_⟩
  --> ⊢ up_stored which (up_sheet_start which (100 * c + m) + up_stair_place i j) = (if which = 0 then up_element else up_defect_element) c m i j
  interval_cases which <;>
    simp only [up_stored, up_kick_matrix, up_defect_matrix, s, s', e, one_ne_zero, ↓reduceIte]

theorem stored (hw : which < 2) (hi : i < up_sector c m) (hj : j < up_sector c m) :
    up_inside (up_matrix which c m i j) = 1 ∧ up_matrix 0 c m i j = up_element c m i j := by
  wlog h : j ≤ i generalizing i j
  --> this : ∀ {i j : ℕ}, i < up_sector c m → j < up_sector c m → j ≤ i → up_inside (up_matrix which c m i j) = 1 ∧ up_matrix 0 c m i j = up_element c m i j
  --> h : ¬j ≤ i
  · simpa only [up_matrix, stair_place_comm, up_element_comm] using this hj hi (le_of_not_ge h)
  --> h : j ≤ i
  exact ⟨(H.matrix_spec hw hi h).1, by rw [(H.matrix_spec two_pos hi h).2, ite_eq_left rfl]⟩

theorem isWord_matrix (hw : which < 2) (hi : i < up_sector c m) (hj : j < up_sector c m) :
    IsWord (up_stored which (up_sheet_start which (100 * c + m) + up_stair_place i j))
      (seaMatrix c which m i j) 0 := by
  rw [← up_matrix, seaMatrix]
  --> ⊢ IsWord (up_matrix which c m i j) (wordValue (up_matrix which c m i j)) 0
  exact isWord_of_inside (H.stored hw hi hj).1

/-- Only orbitals with nearby `l` are coupled. -/
theorem coupled (hw : which < 2) (hi : i < up_sector c m) (hj : j < up_sector c m)
    (ne : seaMatrix c which m i j ≠ 0) :
    up_apart (up_ell m i) (up_ell m j) < up_transfer c which (m + up_level i) (m + up_level j) := by
  wlog h : j ≤ i generalizing i j
  --> this : ∀ {i j : ℕ}, i < up_sector c m → j < up_sector c m → seaMatrix c which m i j ≠ 0 → j ≤ i → up_apart (up_ell m i) (up_ell m j) < up_transfer c which (m + up_level i) (m + up_level j)
  --> h : ¬j ≤ i
  · rw [up_apart_comm, up_transfer_comm]
    --> ⊢ up_apart (up_ell m j) (up_ell m i) < up_transfer c which (m + up_level j) (m + up_level i)
    exact this hj hi (by rwa [seaMatrix_comm]) (le_of_not_ge h)
  --> h : j ≤ i
  obtain ⟨inside, e⟩ := H.matrix_spec hw hi h
  --> inside : up_inside (up_matrix which c m i j) = 1
  --> e : up_matrix which c m i j = (if which = 0 then up_element else up_defect_element) c m i j
  rw [seaMatrix] at ne
  --> ne : wordValue (up_matrix which c m i j) ≠ 0
  interval_cases which <;>
    simp only [e, up_element, up_defect_element, one_ne_zero, ↓reduceIte] at inside ne <;>
    exact lt_transfer inside ne

theorem count_le (hn : n < up_degrees c) (m : ℕ) : (n + 2 - m) / 2 ≤ 50 := by
  grw [Nat.sub_le, Nat.le_of_lt_succ (hn.trans_le (H.degrees_le.trans H.orbitals.2.1))]

/-- The product of two rows. The matrix is banded, so the terms that the checker skips vanish. -/
theorem isTotal_lines (hi : i < up_sector c m) (hj : j < up_sector c m) :
    IsTotal (up_degrees c * 50) (up_lines_product c m i j)
      (∑ k ∈ range (up_sector c m), seaMatrix c 0 m i k * seaMatrix c 0 m j k)
      (∑ _ ∈ range (up_sector c m), up_mul_error 0 0) := by
  have word {i j} (hi : i < up_sector c m) (hj : j < up_sector c m) := H.isWord_matrix two_pos hi hj
  --> word : ∀ {i j : ℕ}, i < up_sector c m → j < up_sector c m → IsWord (up_stored 0 (up_sheet_start 0 (100 * c + m) + up_stair_place i j)) (seaMatrix c 0 m i j) 0
  rw [up_sector, sum_labels H.degrees_le fun k _ _ => seaMatrix c 0 m i k * seaMatrix c 0 m j k,
    sum_labels H.degrees_le fun _ _ _ => up_mul_error 0 0]
  --> ⊢ IsTotal (up_degrees c * 50) (up_lines_product c m i j) (∑ n ∈ range (up_degrees c), ∑ p ∈ range ((n + 2 - m) / 2), seaMatrix c 0 m i (up_labels (n - m) + p) * seaMatrix c 0 m j (up_labels (n - m) + p)) (∑ n ∈ range (up_degrees c), ∑ p ∈ range ((n + 2 - m) / 2), up_mul_error 0 0)
  simp only [up_stored, ite_true] at word
  --> word : ∀ {i j : ℕ}, i < up_sector c m → j < up_sector c m → IsWord (up_kick_matrix …) (seaMatrix c 0 m i j) 0
  simp only [up_lines_product, ← up_stair.eq_1, add_stair_place]
  refine .sum fun e he => ?_
  --> e : ℕ;  he : e < up_degrees c  ⊢ (long)
  rw [ite_eq_left_iff.2 fun far => ?_]
  · refine (IsWord.between (fun p hp => (word hi (label_lt he hp)).mul (word hj (label_lt he hp)))
      fun p hp ne => ?_).pad ((Nat.sub_le ..).trans (H.count_le he _))
    --> p : ℕ;  hp : p < (e + 2 - m) / 2
    --> ne : seaMatrix c 0 m i (up_labels (e - m) + p) * seaMatrix c 0 m j (up_labels (e - m) + p) ≠ 0
    --> ⊢ e - 2 * p ∈ Set.Ico (max (up_ell m i + 1 - up_transfer c 0 (m + up_level i) e) (up_ell m j + 1 - up_transfer c 0 (m + up_level j) e)) (min (up_ell m i + up_transfer c 0 (m + up_level i) e) (up_ell m j + up_transfer c 0 (m + up_level j) e))
    have near := (mul_ne_zero_iff.1 ne).imp (H.coupled two_pos hi (label_lt he hp))
      (H.coupled two_pos hj (label_lt he hp))
    --> near : up_apart (up_ell m i) (up_ell m (up_labels (e - m) + p)) < up_transfer c 0 (m + up_level i) (m + up_level (up_labels (e - m) + p)) ∧ up_apart (up_ell m j) (up_ell m (up_labels (e - m) + p)) < up_transfer c 0 (m + up_level j) (m + up_level (up_labels (e - m) + p))
    simp only [label_eq (he.trans_le H.degrees_le) hp] at near
    --> near : up_apart (up_ell m i) (e - 2 * p) < up_transfer c 0 (m + up_level i) e ∧ up_apart (up_ell m j) (e - 2 * p) < up_transfer c 0 (m + up_level j) e
    exact Set.Ico_inter_Ico.subset (near.imp mem_of_apart_lt mem_of_apart_lt)
  --> far : ¬(max m (max (up_ell m i + 1 - up_widest (up_degrees c) c (m + up_level i)) (up_ell m j + 1 - up_widest (up_degrees c) c (m + up_level j))) < min (up_ell m i + up_widest (up_degrees c) c (m + up_level i)) (up_ell m j + up_widest (up_degrees c) c (m + up_level j)) ∧ max m (max (up_ell m i + 1 - up_widest (up_degrees c) c (m + up_level i)) (up_ell m j + 1 - up_widest (up_degrees c) c (m + up_level j))) ≤ e)
  --> ⊢ (long)
  · rw [Nat.sub_eq_zero_of_le (n := _ / 2), sum_range_zero]
    --> ⊢ (e + 2 - max m (max (up_ell m i + 1 - up_transfer c 0 (m + up_level i) e) (up_ell m j + 1 - up_transfer c 0 (m + up_level j) e))) / 2 ≤ (e + 2 - min (up_ell m i + up_transfer c 0 (m + up_level i) e) (up_ell m j + up_transfer c 0 (m + up_level j) e)) / 2
    grw [le_widest he, le_widest he]
    --> ⊢ (e + 2 - max m (max (up_ell m i + 1 - up_widest (up_degrees c) c (m + up_level i)) (up_ell m j + 1 - up_widest (up_degrees c) c (m + up_level j)))) / 2 ≤ (e + 2 - min (up_ell m i + up_widest (up_degrees c) c (m + up_level i)) (up_ell m j + up_widest (up_degrees c) c (m + up_level j))) / 2
    generalize max m _ = a, min (_ + _ : ℕ) _ = b at far ⊢
    --> a b : ℕ;  far : ¬(a < b ∧ a ≤ e)  ⊢ (e + 2 - a) / 2 ≤ (e + 2 - b) / 2
    clear * - far
    omega

/-- The second stored matrix is `S + S† + S S†`, up to rounding, if `S` is the first. So it
approximates `T T† - 1`. -/
theorem defect (hi : i < up_sector c m) (h : j ≤ i) :
    |seaMatrix c 1 m i j - (∑ k ∈ range (up_sector c m), seaMatrix c 0 m i k * seaMatrix c 0 m j k +
        (parity m i + parity m j) * seaMatrix c 0 m i j)| ≤
      5 * up_element_error c := by
  have word := H.isWord_matrix two_pos hi (h.trans_lt hi)
  --> word : IsWord (up_stored 0 (up_sheet_start 0 (100 * c + m) + up_stair_place i j)) (seaMatrix c 0 m i j) 0
  obtain ⟨inside, e⟩ := H.matrix_spec one_lt_two hi h
  --> inside : up_inside (up_matrix 1 c m i j) = 1
  --> e : up_matrix 1 c m i j = (if 1 = 0 then up_element else up_defect_element) c m i j
  rw [seaMatrix]
  --> ⊢ |wordValue (up_matrix 1 c m i j) - …| ≤ 5 * up_element_error c
  simp only [e, up_stored, up_defect_element, one_ne_zero, ↓reduceIte] at word inside ⊢
  --> word : IsWord (up_kick_matrix (up_sheet_start 0 (100 * c + m) + up_stair_place i j)) (seaMatrix c 0 m i j) 0
  --> inside : up_inside (up_trimmed c 1 (m + up_level i) (m + up_level j) (up_apart (up_ell m i) (up_ell m j)) (up_total 1 (up_degrees c * 50 + 1 + 1) (up_lines_product c m i j + up_fix_mul (up_sign_word (m + up_level i)) (up_kick_matrix (up_sheet_start 0 (100 * c + m) + up_stair_place i j)) + up_fix_mul (up_sign_word (m + up_level j)) (up_kick_matrix (up_sheet_start 0 (100 * c + m) + up_stair_place i j))))) = 1
  --> ⊢ (long)
  refine (isTotal_trimmed
    (((H.isTotal_lines hi (h.trans_lt hi)).add (word.sign _).2).add (word.sign _).2).word
    inside).mono (by unfold parity; ring) ?_
  --> ⊢ ↑1 * (∑ x ∈ range (up_sector c m), up_mul_error 0 0 + (0 + 3 * up_ulp) + (0 + 3 * up_ulp)) + ↑(up_matrix_cut c 1) * up_ulp ≤ 5 * up_element_error c
  have : (up_sector c m : ℝ) ≤ up_sector c 0 := Nat.cast_le.2 (up_labels_mono (Nat.sub_le ..))
  grw [up_element_error, ← le_max_right, sum_const, card_range, nsmul_eq_mul]
  --> ⊢ ↑1 * (↑(up_sector c m) * up_mul_error 0 0 + (0 + 3 * up_ulp) + (0 + 3 * up_ulp)) + ↑(up_matrix_cut c 1) * up_ulp ≤ 5 * (↑(3 * (up_sector c 0 + 2) + up_matrix_cut c 1) * up_ulp / 5)
  push_cast [up_mul_error]
  --> ⊢ 1 * (↑(up_sector c m) * ((1 + 0) * 0 + 0 + 3 * up_ulp) + (0 + 3 * up_ulp) + (0 + 3 * up_ulp)) + ↑(up_matrix_cut c 1) * up_ulp ≤ 5 * ((3 * (↑(up_sector c 0) + 2) + ↑(up_matrix_cut c 1)) * up_ulp / 5)
  linear_combination 3 * mul_le_mul_of_nonneg_right this up_ulp_pos.le

end

variable (H : OnGrid c 0)
include H

theorem toFun_kicked (ht : t < 2) (hi : IsLabel L m i) :
    (mulOp (seaKick c · - 1) (seaBasis kF m t i)).toFun =ᵐ[volume]
      fun x => axial (kickProfile c) x * revolve m t (basisProfile kF m i) x := by
  filter_upwards [toFun_mulOp H.isKick.memLp_sub_one (seaBasis kF m t i),
    hi.toFun (kF := kF) ht] with x e e'
  --> x : Space
  --> e : ((mulOp fun x => seaKick c x - 1) (seaBasis kF m t i)).toFun x = (seaKick c x - 1) * (seaBasis kF m t i).toFun x
  --> e' : (seaBasis kF m t i).toFun x = revolve m t (basisProfile kF m i) x
  --> ⊢ ((mulOp fun x => seaKick c x - 1) (seaBasis kF m t i)).toFun x = axial (kickProfile c) x * revolve m t (basisProfile kF m i) x
  rw [e, e', seaKick_eq]; /-> ⊢ (cis (kickAngle c ‖x‖ (colatitude x)) - 1) * revolve m t (basisProfile kF m i) x = … -/ rfl

/-- The kick is symmetric about the axis of its dipole. So it connects only equal orders, and an
element is an integral over a half plane. -/
theorem pairing_eq (ht : t < up_copies m) (hi : IsLabel L m i) (hu : u < 2) (hj : IsLabel L n j) :
    pairing (seaBasis kF m t i) (mulOp (seaKick c · - 1) (seaBasis kF n u j)) =
      (∫ r in .Ioi 0, r ^ 2 • ∫ z in -1..1,
          (kickProfile c * (basisProfile kF m i * basisProfile kF n j)) r (arccos z)) *
        if m = n ∧ t = u then (2 * π : ℂ) else 0 := by
  have e := hi.toFun (kF := kF) (lt_two_of_copies ht)
  --> e : (seaBasis kF m t i).toFun =ᵐ[volume] revolve m t (basisProfile kF m i)
  have e' := H.toFun_kicked (kF := kF) hu hj
  --> e' : ((mulOp fun x => seaKick c x - 1) (seaBasis kF n u j)).toFun =ᵐ[volume] fun x => axial (kickProfile c) x * revolve n u (basisProfile kF n j) x
  have s := (hi.isProfile (kF := kF) one_pos one_pos).revolve_spec (lt_two_of_copies ht)
  --> s : Continuous (revolve m t (basisProfile kF m i)) ∧ ∀ (r θ φ : ℝ), revolve m t (basisProfile kF m i) (r • bearing θ φ) = basisProfile kF m i r θ * ↑(azimuth m t φ)
  have s' := (hj.isProfile (kF := kF) one_pos one_pos).revolve_spec hu
  --> s' : Continuous (revolve n u (basisProfile kF n j)) ∧ ∀ (r θ φ : ℝ), revolve n u (basisProfile kF n j) (r • bearing θ φ) = basisProfile kF n j r θ * ↑(azimuth n u φ)
  have kick := (H.kick (L := 0)).axial_spec
  --> kick : Continuous (axial (kickProfile c)) ∧ ∀ (r θ φ : ℝ), axial (kickProfile c) (r • bearing θ φ) = kickProfile c r θ
  rw [pairing_eq_integral e e']
  --> ⊢ ∫ (x : Space), revolve m t (basisProfile kF m i) x * (axial (kickProfile c) x * revolve n u (basisProfile kF n j) x) = …
  refine integral_space_azimuths (s.1.fun_mul (kick.1.fun_mul s'.1))
    (((Orbital.memLp _).ae_eq e).integrable_mul ((Orbital.memLp _).ae_eq e')) ht hu fun r θ φ => ?_
  --> r θ φ : ℝ
  --> ⊢ revolve m t (basisProfile kF m i) (r • bearing θ φ) * (axial (kickProfile c) (r • bearing θ φ) * revolve n u (basisProfile kF n j) (r • bearing θ φ)) = … r θ * (↑(azimuth m t φ) * ↑(azimuth n u φ))
  simp only [s.2, s'.2, kick.2, Pi.mul_apply]
  --> ⊢ basisProfile kF m i r θ * ↑(azimuth m t φ) * (kickProfile c r θ * (basisProfile kF n j r θ * ↑(azimuth n u φ))) = kickProfile c r θ * (basisProfile kF m i r θ * basisProfile kF n j r θ) * …
  ring

theorem angle_eq (hb : b < up_angles) :
    up_kick_angle c i b = kickAngle c (up_ball_radius 0 i) (up_half_angle up_polar b) :=
  H.polar.angle_eq hb _

/-- The error of the grid of kind 0, for a product that has two orbitals. -/
theorem cubature {f g : ℝ → ℝ → ℂ} {M a a' : ℝ} (h : FitsGrid c 0 L 0 2 M fun r θ => f r θ * g r θ)
    (hf : Fades (up_extent 0) f a) (hg : Fades (up_extent 0) g a') :
    Integrable (fun x => axial f x * axial g x) ∧
    ‖(∫ x, axial f x * axial g x) - gridSum 0 fun i b => (atNode 0 f i b * atNode 0 g i b).re‖ ≤
      M * up_cubature_error c L + a * a' := by
  simpa only [up_cubature_error, up_polar_error, Nat.cast_mul, Nat.cast_ofNat, mul_zero] using
    h.cubature H.radial H.polar hf hg

/-- The radial integral of the kick between two degrees, along one ray. All orders share it. -/
theorem isWord_ray (hn : n < up_outer c) (ho : o ≤ n) (hb : b < up_angles) :
    IsWord (up_ray (up_spoke c n o + b))
      (∑ r ∈ range (up_half_size 0),
        up_ball_layer 0 r * (atNode 0 (kickProfile c) r b * (unitOf n * unitOf o)).re *
          (seaRadial (seaOf c) n (up_ball_radius 0 r) * seaRadial (seaOf c) o (up_ball_radius 0 r)))
      (up_half_size 0 * up_mul_error up_ulp up_ulp / up_ray_gain + up_ulp) := by
  have lt := hn.trans_le H.outer_le
  --> lt : n < up_most 0
  obtain ⟨kicks, rays⟩ := H.matrices.1 c H.problem_lt
  --> kicks : ∀ part < 2, ∀ b < up_angles, ∀ i < up_half_size 0, up_inside (up_kick_word c part b i) = 1
  --> rays : ∀ n < up_outer c, ∀ o < n + 1, ∀ b < up_angles, up_inside (up_ray (up_spoke c n o + b)) = 1
  have inside := rays n hn o (by omega) b hb
  --> inside : up_inside (up_ray (up_spoke c n o + b)) = 1
  have tests := (H.orbitals.2.2 n lt).2.2.1 _ (up_sea_of_lt c) o (by omega)
  --> tests : ∀ i < up_half_size 0, up_inside (up_zernike_test (up_sea_of c) n o i) = 1
  simp only [up_ray, spoke_spec ho lt hb, ho, hn, up_zernike_test, ite_true] at inside tests ⊢
  --> inside : up_inside (up_shrunk up_ray_gain (up_half_size 0) (∑ x ∈ range (up_half_size 0), up_fix_mul (up_word (↑up_ray_gain * ((if n % 2 + o % 2 = 0 then 1 else -1) * (up_ball_layer 0 x * (up_zernike (up_sea_of c) 0 x n * up_zernike (up_sea_of c) 0 x o))))) (up_kick_word c ((n + o) % 2) b x))) = 1
  --> tests : ∀ i < up_half_size 0, up_inside (up_word (↑up_ray_gain * ((if n % 2 + o % 2 = 0 then 1 else -1) * (up_ball_layer 0 i * (up_zernike (up_sea_of c) 0 i n * up_zernike (up_sea_of c) 0 i o))))) = 1
  --> ⊢ IsWord (up_shrunk up_ray_gain (up_half_size 0) (∑ x ∈ range (up_half_size 0), up_fix_mul (up_word (↑up_ray_gain * ((if n % 2 + o % 2 = 0 then 1 else -1) * (up_ball_layer 0 x * (up_zernike (up_sea_of c) 0 x n * up_zernike (up_sea_of c) 0 x o))))) (up_kick_word c ((n + o) % 2) b x))) … …
  refine (IsWord.sum_const fun r hr =>
    (isWord_word (tests r hr)).mul (isWord_word (kicks _ (Nat.mod_lt _ two_pos) b hb r hr))).shrunk
    (.trans (sum_congr rfl fun r hr => ?_) (mul_sum ..).symm) inside
  --> r : ℕ;  hr : r ∈ range (up_half_size 0)
  --> ⊢ ↑up_ray_gain * (… * (up_ball_layer 0 r * (up_zernike (up_sea_of c) 0 r n * up_zernike (up_sea_of c) 0 r o))) * up_phase_part (up_kick_angle c r b) ((n + o) % 2) = ↑up_ray_gain * (… * …)
  simp only [H.zernike_eq (mem_range.1 hr), H.angle_eq hb, up_phase_part, kickProfile, unitOf,
    Nat.add_mod n]
  obtain p | p := n.mod_two_eq_zero_or_one <;> obtain q | q := o.mod_two_eq_zero_or_one <;>
    simp [p, q, cis_re_im] <;> ring

/-- The weights with which the rays enter an element. The harmonics are normalised, so these weights
hardly magnify the errors of the rays. -/
theorem isWord_test (hn : m ≤ n) (ho : m ≤ o) (ln : n < up_most 0) (lo : o < up_most 0) :
    (∀ b < up_angles,
      IsWord (up_meridian_test (up_spoke m n o + b)) (up_meridian_share m n o b) up_ulp) ∧
    ∑ b ∈ range up_angles, |up_meridian_share m n o b| ≤ 1.09 := by
  wlog h : o ≤ n generalizing n o
  --> this : ∀ {n o : ℕ}, m ≤ n → m ≤ o → n < up_most 0 → o < up_most 0 → o ≤ n → (∀ b < up_angles, IsWord (up_meridian_test (up_spoke m n o + b)) (up_meridian_share m n o b) up_ulp) ∧ ∑ b ∈ range up_angles, |up_meridian_share m n o b| ≤ 1.09
  --> h : ¬o ≤ n
  · simpa only [spoke_comm, up_meridian_share, mul_comm] using this ho hn lo ln (le_of_not_ge h)
  --> h : o ≤ n
  refine ((H.orbitals.2.2 n ln).2.2.2 o (by omega) m (by omega)).imp_left <|
    forall₂_imp fun b hb => ?_
  --> b : ℕ;  hb : b < up_angles
  --> ⊢ up_inside … = 1 → IsWord (up_meridian_test (up_spoke m n o + b)) (up_meridian_share m n o b) up_ulp
  simp only [up_meridian_test, spoke_spec h ln hb, ho, ite_true]
  --> ⊢ up_inside (up_word (up_meridian_share m n o b)) = 1 → IsWord (up_word (up_meridian_share m n o b)) (up_meridian_share m n o b) up_ulp
  exact isWord_word

/-- The rounding error of an element. -/
theorem rounding (hi : IsLabel (up_outer c) m i) (hj : IsLabel (up_outer c) m j) (h : j ≤ i)
    (inside : up_inside (up_element c m i j) = 1) :
    |wordValue (up_element c m i j) - gridSum 0 fun k b => (atNode 0 (kickProfile c) k b *
      (atNode 0 (basisProfile (seaOf c) m i) k b * atNode 0 (basisProfile (seaOf c) m j) k b)).re| ≤
      up_element_rounding c := by
  obtain ⟨⟨hn, hl, _, -⟩, _, hk, _, -⟩ := And.intro hi hj
  --> hn : m + up_level i < up_outer c;  hl : m ≤ up_ell m i
  --> degree_eq✝¹ : up_ell m i + 2 * nodes i = m + up_level i;  degree_lt✝ : m + up_level j < up_outer c
  --> hk : m ≤ up_ell m j;  degree_eq✝ : up_ell m j + 2 * nodes j = m + up_level j
  have := H.outer_le
  --> this : up_outer c ≤ up_most 0
  have ho := Nat.add_le_add_left (up_level_mono h) m
  --> ho : m + up_level j ≤ m + up_level i
  obtain ⟨test, mass⟩ := H.isWord_test hl hk (by omega) (by omega)
  --> test : ∀ b < up_angles, IsWord (up_meridian_test (up_spoke m (up_ell m i) (up_ell m j) + b)) (up_meridian_share m (up_ell m i) (up_ell m j) b) up_ulp
  --> mass : ∑ b ∈ range up_angles, |up_meridian_share m (up_ell m i) (up_ell m j) b| ≤ 1.09
  simp only [up_element, basisProfile] at inside ⊢
  --> inside : up_inside (up_trimmed c 0 (m + up_level i) (m + up_level j) (up_apart (up_ell m i) (up_ell m j)) (up_total 1 up_angles (∑ b ∈ range up_angles, up_fix_mul (up_meridian_test (up_spoke m (up_ell m i) (up_ell m j) + b)) (up_ray (up_spoke c (m + up_level i) (m + up_level j) + b))))) = 1
  --> ⊢ (long)
  generalize m + up_level i = n, m + up_level j = o, up_ell m i = l, up_ell m j = k at *
  --> n o l k : ℕ
  --> inside : up_inside (up_trimmed c 0 n o (up_apart l k) (up_total 1 up_angles (∑ b ∈ range up_angles, up_fix_mul (up_meridian_test (up_spoke m l k + b)) (up_ray (up_spoke c n o + b))))) = 1
  --> hn : n < up_outer c;  hl : m ≤ l;  degree_eq✝¹ : l + 2 * nodes i = n;  degree_lt✝ : o < up_outer c
  --> hk : m ≤ k;  degree_eq✝ : k + 2 * nodes j = o;  ho : o ≤ n
  --> test : ∀ b < up_angles, IsWord (up_meridian_test (up_spoke m l k + b)) (up_meridian_share m l k b) up_ulp
  --> mass : ∑ b ∈ range up_angles, |up_meridian_share m l k b| ≤ 1.09  ⊢ (long)
  refine (isTotal_trimmed (IsWord.sum fun b hb => (test b hb).weigh (H.isWord_ray hn ho hb)).word
    inside).mono ?_ (add_le_add ?_ le_rfl)
  · simp only [gridSum, Nat.cast_one, one_mul, mul_sum]
    rw [sum_comm]
    refine sum_congr rfl fun r _ => sum_congr rfl fun b hb => ?_
    --> r : ℕ;  x✝ : r ∈ range (up_half_size 0);  b : ℕ;  hb : b ∈ range up_angles  ⊢ (long)
    simp only [up_meridian_share, H.meridian_eq (mem_range.1 hb),
      mul_mul_mul_comm (unitOf n) _ (unitOf o), ← Complex.ofReal_mul,
      ← mul_assoc _ _ (Complex.ofReal _), Complex.re_mul_ofReal]
    ring
  --> ⊢ ↑1 * ∑ i ∈ range up_angles, (|up_meridian_share m l k i| * (↑(up_half_size 0) * up_mul_error up_ulp up_ulp / ↑up_ray_gain + up_ulp) + up_ulp + 3 * up_ulp) ≤ (↑(4 * up_angles + 2) + 5.5 * ↑(up_half_size 0) / ↑up_ray_gain) * up_ulp
  · simp only [sum_add_distrib, ← sum_mul, sum_const, card_range, nsmul_eq_mul]
    --> ⊢ ↑1 * ((∑ i ∈ range up_angles, |up_meridian_share m l k i|) * … + ↑up_angles * up_ulp + ↑up_angles * 3 * up_ulp) ≤ …
    have pos : (0 : ℝ) ≤ up_half_size 0 * (up_ray_gain : ℝ)⁻¹ := by positivity
    push_cast [up_mul_error, up_ulp, div_eq_mul_inv _ (up_ray_gain : ℝ)]
    --> ⊢ 1 * (… * (↑(up_half_size 0) * ((1 + 1 / 2251799813685248) * (1 / 2251799813685248) + 1 / 2251799813685248 + 3 * (1 / 2251799813685248)) * (↑up_ray_gain)⁻¹ + 1 / 2251799813685248) + ↑up_angles * (1 / 2251799813685248) + ↑up_angles * 3 * (1 / 2251799813685248)) ≤ (4 * ↑up_angles + 2 + 5.5 * ↑(up_half_size 0) * (↑up_ray_gain)⁻¹) * (1 / 2251799813685248)
    linarith only [mul_le_mul_of_nonneg_right mass pos, pos, mass]

/-- **A computed element of the kick is accurate**, with the errors of cubature and rounding. -/
theorem element (ht : t < up_copies m) (hi : IsLabel (up_outer c) m i)
    (hj : IsLabel (up_outer c) m j) (inside : up_inside (up_element c m i j) = 1) :
    ‖pairing (seaBasis (seaOf c) m t i) (mulOp (seaKick c · - 1) (seaBasis (seaOf c) m t j)) -
      wordValue (up_element c m i j)‖ ≤ up_element_error c := by
  wlog h : j ≤ i generalizing i j
  --> this : ∀ {i j : ℕ}, IsLabel (up_outer c) m i → IsLabel (up_outer c) m j → up_inside (up_element c m i j) = 1 → j ≤ i → ‖pairing (seaBasis (seaOf c) m t i) ((mulOp fun x => seaKick c x - 1) (seaBasis (seaOf c) m t j)) - ↑(wordValue (up_element c m i j))‖ ≤ up_element_error c
  --> h : ¬j ≤ i
  · rw [up_element_comm] at inside ⊢
    --> inside : up_inside (up_element c m j i) = 1
    --> ⊢ ‖… - ↑(wordValue (up_element c m j i))‖ ≤ up_element_error c
    rw [pairing_comm, pairing_mulOp _ _ H.isKick.memLp_sub_one]
    --> ⊢ ‖pairing (seaBasis (seaOf c) m t j) ((mulOp fun x => seaKick c x - 1) (seaBasis (seaOf c) m t i)) - ↑(wordValue (up_element c m j i))‖ ≤ up_element_error c
    exact this hj hi inside (le_of_not_ge h)
  --> h : j ≤ i
  have B := hi.isProfile (kF := seaOf c) H.radial.ball_strip_pos H.eta_pos
  --> B : IsProfile (up_ball_strip (2 * 0)) (up_polar_eta c 0) (up_outer c) m 1 (√up_sea) (basisProfile (seaOf c) m i)
  have P := H.kick.pair (B.pair (hj.isProfile (kF := seaOf c) H.radial.ball_strip_pos H.eta_pos))
  --> P : IsProfile (up_ball_strip (2 * 0)) (up_polar_eta c 0) (up_outer c) 0 (0 + (1 + 1)) (up_kick_growth c * (√up_sea * √up_sea)) fun r θ => kickProfile c r θ * (basisProfile (seaOf c) m i r θ * basisProfile (seaOf c) m j r θ)
  obtain ⟨int, le⟩ := H.cubature P (H.fades_kick _) (B.fades_mul (hj.fades _))
  --> int : Integrable (fun x => axial (kickProfile c) x * axial (fun r θ => basisProfile (seaOf c) m i r θ * basisProfile (seaOf c) m j r θ) x) volume
  --> le : ‖(∫ (x : Space), axial (kickProfile c) x * axial (fun r θ => basisProfile (seaOf c) m i r θ * basisProfile (seaOf c) m j r θ) x) - ↑(gridSum 0 fun i_1 b => (atNode 0 (kickProfile c) i_1 b * atNode 0 (fun r θ => basisProfile (seaOf c) m i r θ * basisProfile (seaOf c) m j r θ) i_1 b).re)‖ ≤ up_kick_growth c * (√up_sea * √up_sea) * up_cubature_error c (up_outer c) + up_kick_fade c (up_extent 0) * (√up_sea * 1)
  rw [mul_self_sqrt up_sea_pos.le, mul_one,
    integral_space_azimuths (m := 0) (n := 0)
      (f := kickProfile c * (basisProfile (seaOf c) m i * basisProfile (seaOf c) m j))
      P.axial_spec.1 int (Nat.succ_pos _) two_pos fun r θ φ => (P.axial_spec.2 ..).trans (by simp),
    ite_eq_left ⟨rfl, rfl⟩] at le
  --> le : ‖(∫ (r : ℝ) in Set.Ioi 0, r ^ 2 • ∫ (c_1 : ℝ) in -1..1, (kickProfile c * (basisProfile (seaOf c) m i * basisProfile (seaOf c) m j)) r (arccos c_1)) * (2 * ↑π) - …‖ ≤ up_kick_growth c * up_sea * up_cubature_error c (up_outer c) + up_kick_fade c (up_extent 0) * √up_sea
  rw [H.pairing_eq ht hi (lt_two_of_copies ht) hj, ite_eq_left ⟨rfl, rfl⟩]
  --> ⊢ ‖(∫ (r : ℝ) in Set.Ioi 0, r ^ 2 • ∫ (z : ℝ) in -1..1, (kickProfile c * (basisProfile (seaOf c) m i * basisProfile (seaOf c) m j)) r (arccos z)) * (2 * ↑π) - ↑(wordValue (up_element c m i j))‖ ≤ up_element_error c
  refine le_max_of_le_left ((norm_sub_le_norm_sub_add_norm_sub ..).trans (add_le_add le ?_))
  --> ⊢ ‖↑(gridSum 0 fun i_1 b => (atNode 0 (kickProfile c) i_1 b * atNode 0 (fun r θ => basisProfile (seaOf c) m i r θ * basisProfile (seaOf c) m j r θ) i_1 b).re) - ↑(wordValue (up_element c m i j))‖ ≤ up_element_rounding c
  rw [norm_sub_rev, ← Complex.ofReal_sub, Complex.norm_real]
  --> ⊢ ‖wordValue (up_element c m i j) - gridSum 0 …‖ ≤ up_element_rounding c
  exact H.rounding hi hj h inside

/-- What the kick does to the orbitals beyond the basis. We integrate `|u - 1|²` against the density
that the basis misses. -/
theorem leak (hL : L ≤ up_most 0) (filled : L = 0 ∨ (0 : ℝ) < fermi sea) :
    √((∫ x, ‖seaKick c x - 1‖ ^ 2) * (up_filling sea * up_sea) -
        ∑ m ∈ range L, ∑ t ∈ range (up_copies m), ∑ i ∈ range (up_labels (L - m)),
          ‖mulOp (seaKick c · - 1) (seaBasis (fermi sea) m t i)‖ ^ 2) ≤
      up_leak_in sea c L := sqrt_le_sqrt <| by
  -- The missing density is a profile, so the grid integrates it.
  --> ⊢ (∫ (x : Space), ‖seaKick c x - 1‖ ^ 2) * (up_filling sea * up_sea) - ∑ m ∈ range L, ∑ t ∈ range (up_copies m), ∑ i ∈ range (up_labels (L - m)), ‖(mulOp fun x => seaKick c x - 1) (seaBasis (fermi sea) m t i)‖ ^ 2 ≤ ∑ i ∈ range (up_half_size 0), up_ball_layer 0 i * (up_kick_power c i * up_missing sea L i) + up_sea * (up_kick_growth c ^ 2 * up_cubature_error c 0 + up_kick_fade c (up_extent 0) ^ 2)
  have P := isProfile_missing hL filled H.radial.ball_strip_pos H.eta_pos
  --> P : IsProfile (up_ball_strip (2 * 0)) (up_polar_eta c 0) 0 0 2 up_sea fun r θ => ↑(fermiKernel (↑(fermi sea)) 0 - ∑ m ∈ range L, ↑(up_copies m) * ∑ i ∈ range (up_labels (L - m)), ‖basisProfile (fermi sea) m i r θ‖ ^ 2)
  rw [← up_filling_mul] at P
  --> P : IsProfile (up_ball_strip (2 * 0)) (up_polar_eta c 0) 0 0 2 up_sea fun r θ => ↑(up_filling sea * up_sea - …)
  have le := (Complex.re_le_norm _).trans (H.cubature ((P.pair H.kick).pair H.kick.conjugate)
    (P.fades_mul (H.fades_kick _)) (H.fades_kick _).conjugate).2
  simp only [axial, atNode, mul_assoc (Complex.ofReal _), Complex.mul_conj', ← Complex.ofReal_pow,
    ← Complex.ofReal_mul, integral_complex_ofReal, Complex.sub_re, Complex.ofReal_re] at le
  -- It remains to write the norms as integrals, and to compare the integrands.
  have sum {n} {F : ℕ → Space → ℝ} {v : ℕ → ℝ} (h : ∀ i < n, Integrable (F i) ∧ ∫ x, F i x = v i) :
      Integrable (∑ i ∈ range n, F i ·) ∧ ∫ x, ∑ i ∈ range n, F i x = ∑ i ∈ range n, v i := by
    simp only [← mem_range, forall_and] at h
    --> h : (∀ x ∈ range n, Integrable (F x) volume) ∧ ∀ x ∈ range n, ∫ (x_2 : Space), F x x_2 = v x
    exact ⟨integrable_finsetSum _ h.1, (integral_finsetSum _ h.1).trans (sum_congr rfl h.2)⟩
  have one {v : Orbital} {F} (h : v.toFun =ᵐ[volume] F) :
      Integrable (‖F ·‖ ^ 2) ∧ ∫ x, ‖F x‖ ^ 2 = ‖v‖ ^ 2 :=
    ⟨NormLe.integrable_sq ⟨v.memLp.ae_eq h, le_rfl⟩,
      v.norm_sq_eq ▸ integral_congr_ae (h.symm.fun_comp (‖·‖ ^ 2))⟩
  obtain ⟨int, e⟩ := sum (n := L) fun m _ => sum fun t ht => sum fun i hi =>
    one (H.toFun_kicked (kF := fermi sea) (m := m) (lt_two_of_copies (m := m) ht)
      (isLabel_of_lt hL hi))
  --> int : Integrable (fun x => ∑ i ∈ range L, ∑ i_1 ∈ range (up_copies i), ∑ i_2 ∈ range (up_labels (L - i)), ‖axial (kickProfile c) x * revolve i i_1 (basisProfile (fermi sea) i i_2) x‖ ^ 2) volume
  --> e : ∫ (x : Space), ∑ i ∈ range L, ∑ i_1 ∈ range (up_copies i), ∑ i_2 ∈ range (up_labels (L - i)), ‖axial (kickProfile c) x * revolve i i_1 (basisProfile (fermi sea) i i_2) x‖ ^ 2 = ∑ i ∈ range L, ∑ i_1 ∈ range (up_copies i), ∑ i_2 ∈ range (up_labels (L - i)), ‖(mulOp fun x => seaKick c x - 1) (seaBasis (fermi sea) i i_1 i_2)‖ ^ 2
  rw [← e, ← integral_mul_const, ← integral_sub (H.integrable_kick.mul_const _) int]
  --> ⊢ ∫ (a : Space), ‖seaKick c a - 1‖ ^ 2 * (up_filling sea * up_sea) - ∑ i ∈ range L, ∑ i_1 ∈ range (up_copies i), ∑ i_2 ∈ range (up_labels (L - i)), ‖axial (kickProfile c) a * revolve i i_1 (basisProfile (fermi sea) i i_2) a‖ ^ 2 ≤ …
  refine le_of_eq_of_le (congrArg _ (funext fun x => ?_)) ((sub_le_iff_le_add'.1 le).trans_eq
    (congrArg₂ _ (sum_congr rfl fun i hi => congrArg _ ?_) (by ring)))
  --> x : Space
  --> ⊢ ‖seaKick c x - 1‖ ^ 2 * (up_filling sea * up_sea) - ∑ i ∈ range L, ∑ i_1 ∈ range (up_copies i), ∑ i_2 ∈ range (up_labels (L - i)), ‖axial (kickProfile c) x * revolve i i_1 (basisProfile (fermi sea) i i_2) x‖ ^ 2 = (up_filling sea * up_sea - ∑ m ∈ range L, ↑(up_copies m) * ∑ i ∈ range (up_labels (L - m)), ‖basisProfile (fermi sea) m i ‖x‖ (colatitude x)‖ ^ 2) * ‖kickProfile c ‖x‖ (colatitude x)‖ ^ 2
  · simp only [revolve, norm_mul, mul_pow, ← mul_sum, ← sum_mul, Complex.norm_real, norm_eq_abs,
      sq_abs, sum_azimuth_sq, seaKick_eq, kickProfile, mul_comm (up_copies _ : ℝ)]
    ring
  --> i : ℕ;  hi : i ∈ range (up_half_size 0)
  --> ⊢ ∑ b ∈ range up_angles, up_solid_angle b * (fun i b => (up_filling sea * up_sea - ∑ m ∈ range L, ↑(up_copies m) * ∑ i_1 ∈ range (up_labels (L - m)), ‖basisProfile (fermi sea) m i_1 (up_ball_radius 0 i) (up_half_angle up_polar b)‖ ^ 2) * ‖kickProfile c (up_ball_radius 0 i) (up_half_angle up_polar b)‖ ^ 2) i b = up_kick_power c i * up_missing sea L i
  · rw [up_kick_power, sum_mul]
    --> ⊢ … = ∑ i_1 ∈ range up_angles, up_solid_angle i_1 * (2 - 2 * cos (up_kick_angle c i i_1)) * up_missing sea L i
    refine sum_congr rfl fun b hb => ?_
    --> b : ℕ;  hb : b ∈ range up_angles
    --> ⊢ … = up_solid_angle b * (2 - 2 * cos (up_kick_angle c i b)) * up_missing sea L i
    simp only [sum_basisProfile_sq hL, up_missing, mul_zero, H.zernike_eq (mem_range.1 hi),
      H.angle_eq (mem_range.1 hb), mul_comm (_ * up_sea - _), mul_assoc (up_solid_angle b)]
    --> ⊢ up_solid_angle b * (… * (up_filling sea * up_sea - ∑ n ∈ range L, seaRadial (fermi sea) n (up_ball_radius 0 i) ^ 2 * up_meridian_squares n)) = up_solid_angle b * ((2 - 2 * cos (kickAngle c (up_ball_radius 0 i) (up_half_angle up_polar b))) * (up_filling sea * up_sea - ∑ x ∈ range L, seaRadial (fermi sea) x (up_ball_radius 0 i) ^ 2 * up_meridian_squares x))
    congr 2
    --> ⊢ ‖kickProfile c (up_ball_radius 0 i) (up_half_angle up_polar b)‖ ^ 2 = 2 - 2 * cos (kickAngle c (up_ball_radius 0 i) (up_half_angle up_polar b))
    simp [kickProfile, Complex.sq_norm, Complex.normSq_apply, cis_re_im, ← sq, sin_sq]
    --> ⊢ (… - 1) ^ 2 + (1 - cos (kickAngle c (up_ball_radius 0 i) (up_half_angle up_polar b)) ^ 2) = 2 - 2 * cos (kickAngle c (up_ball_radius 0 i) (up_half_angle up_polar b))
    ring

/-- With no basis at all, the whole kick leaks. -/
theorem whole : √((∫ x, ‖seaKick c x - 1‖ ^ 2) * up_sea) ≤ up_leak_in 0 c 0 := by
  simpa [up_filling] using H.leak (sea := 0) (Nat.zero_le _) (.inl rfl)

theorem normLe_kick : NormLe volume (seaKick c · - 1) (up_leak_in 0 c 0 / √up_sea) := by
  refine (NormLe.of_sq_le H.isKick.2.1 H.integrable_kick
    (.of_forall fun _ => le_rfl) le_rfl).mono ?_
  --> ⊢ √(∫ (x : Space), ‖seaKick c x - 1‖ ^ 2) ≤ up_leak_in 0 c 0 / √up_sea
  rw [le_div_iff₀ (sqrt_pos.2 up_sea_pos), ← sqrt_mul' _ up_sea_pos.le]
  --> ⊢ √((∫ (x : Space), ‖seaKick c x - 1‖ ^ 2) * up_sea) ≤ up_leak_in 0 c 0
  exact H.whole

/-- Zernike's polynomials on the Fermi sphere have all the properties that the solver asks of a
basis. -/
theorem isBasis (hL : L ≤ up_outer c) : IsBasis (seaBasis (seaOf c)) c L :=
  have label {m i} (hi : i < up_labels (L - m)) :=
    isLabel_of_lt H.outer_le (hi.trans_le (up_labels_mono (Nat.sub_le_sub_right hL m)))
  { isKick := H.isKick
    inner_eq := areOrthonormal (hL.trans H.outer_le) (H.filled hL)
    hole := fermiProj_seaBasis
    bar_eq ht hi := (label hi).bar_eq (lt_two_of_copies ht)
    inner_probe hs ht hi := (label hi).inner_freeHole ht H.offset_pos hs
    apart ht hi hu hj h := by
      --> ⊢ pairing (seaBasis (seaOf c) m✝ t✝ i✝) ((mulOp fun x => seaKick c x - 1) (seaBasis (seaOf c) n✝ u✝ j✝)) = 0
      rw [H.pairing_eq ht (label hi) (lt_two_of_copies hu) (label hj), ite_eq_right h, mul_zero]
    kick ht hi hj := H.element ht (label hi) (label hj)
    leak := H.leak (hL.trans H.outer_le) (H.filled hL) }

/-- **The stored matrices are those of the kick.** -/
theorem areMatrices : AreMatrices (seaBasis (seaOf c)) c where
  toIsBasis := H.isBasis (H.problems.2.2 c H.problem_lt).1
  empty := H.isBasis (Nat.zero_le _)
  whole := H.whole
  outer := H.isBasis le_rfl
  le_outer := (H.problems.2.2 c H.problem_lt).1
  angle := by
    --> ⊢ ∃ f, Integrable f volume ∧ up_sea_swing c < π / 2 ∧ ∀ (x : Space), seaKick c x = cis (f x) ∧ f (-x) = -f x ∧ |f x| ≤ up_sea_swing c
    have int : Integrable (series (c % 2)).eval :=
      (Radial.isSchwartz (F := series _) (H.width_pos c)).integrable.re
    have neg (z) : onAxis (-z) = -onAxis z := PiLp.single_neg ..
    refine ⟨_,
      (int.comp_sub_right (onAxis (up_offset c))).sub (int.comp_sub_right (onAxis (-up_offset c))),
      (H.problems.2.2 c H.problem_lt).2.2.2.1,
      fun x => ⟨by rw [seaKick, upright_eq]; rfl, ?_, H.swing c H.problem_lt _ _ ?_⟩⟩
    --> x : Space
    --> ⊢ ((fun t => (series (c % 2)).eval (t - onAxis (up_offset c))) - fun t => (series (c % 2)).eval (t - onAxis (-up_offset c))) (-x) = -((fun t => (series (c % 2)).eval (t - onAxis (up_offset c))) - fun t => (series (c % 2)).eval (t - onAxis (-up_offset c))) x
    · simp only [Pi.sub_apply, neg_sub, ← neg_add', (series _).eval_congr (norm_neg _)]
      --> ⊢ (series (c % 2)).eval (x + onAxis (up_offset c)) - (series (c % 2)).eval (x + onAxis (-up_offset c)) = (series (c % 2)).eval (x - onAxis (-up_offset c)) - (series (c % 2)).eval (x - onAxis (up_offset c))
      simp only [neg, sub_eq_add_neg, neg_neg]
    --> x : Space  ⊢ ‖x - onAxis (up_offset c) - (x - onAxis (-up_offset c))‖ ≤ up_dipole_length (c / 2)
    · rw [sub_sub_sub_cancel_left]
      --> ⊢ ‖onAxis (-up_offset c) - onAxis (up_offset c)‖ ≤ up_dipole_length (c / 2)
      refine (norm_sub_le ..).trans_eq ?_
      --> ⊢ ‖onAxis (-up_offset c)‖ + ‖onAxis (up_offset c)‖ = up_dipole_length (c / 2)
      rw [norm_onAxis, norm_onAxis, abs_neg, abs_of_pos H.offset_pos, up_offset, add_halves]
  stored := H.stored
  defect {m i j} hi hj := (le_total j i).elim (H.defect hi) fun h => by
    --> ⊢ |seaMatrix c 1 m i j - (∑ k ∈ range (up_sector c m), seaMatrix c 0 m i k * seaMatrix c 0 m j k + (parity m i + parity m j) * seaMatrix c 0 m i j)| ≤ 5 * up_element_error c
    simpa only [seaMatrix_comm _ _ _ j i, mul_comm (seaMatrix c 0 m j _), add_comm (parity m j)]
      using H.defect hj h

end OnGrid

end Jellium.TwoSided.Sea

end Jellium.Upper.TwoSided.Sea.Elements

section Jellium.Upper.TwoSided.Sea.Operators

/-!
# The stored matrices are a model of the kick

We use the conjugates of the basis. If the stored matrices are `A` and `D`, and `σ` is the parity,
then `T - 1` has nearly the matrix `A σ`, and `1 - T T†` has nearly the matrix `-D`.

The result is `IsProblem.isModel`.
-/

open MeasureTheory Finset Numerics Jellium.Kick Jellium.Dipoles Jellium.Math
open scoped Shortcuts ComplexConjugate ComplexInnerProductSpace

namespace Jellium.TwoSided.Sea

variable (b : ℕ → ℕ → ℕ → Orbital) (c : ℕ) {L m t j : ℕ}

/-- The matrices and the vectors of problem `c` have passed their checks. -/
structure IsProblem : Prop extends AreMatrices b c where
  checks : VectorChecks c

/-- The blocks of the basis: an order, with a cosine or a sine. -/
noncomputable def sectors : Finset (Σ _ : ℕ, ℕ) := slots (range (up_degrees c)) up_copies

/-- The operator that has the matrix `M m` in the blocks of order `m`. -/
noncomputable def sectorOp (M : ℕ → ℕ → ℕ → ℝ) : Orbital →L[ℂ] Orbital :=
  blockOp (sectors c) (up_sector c ·.1) (fun k i => bar (b k.1 k.2 i)) fun k i j => M k.1 i j

/-- The projection onto the orbitals whose degrees are below `L`. -/
noncomputable def degreeProj (L : ℕ) : Orbital →L[ℂ] Orbital :=
  blockProj (slots (range L) up_copies) (up_labels <| L - ·.1) fun k i => bar (b k.1 k.2 i)

/-- The projection onto the basis of the matrices. -/
noncomputable def sectorProj : Orbital →L[ℂ] Orbital :=
  blockProj (sectors c) (up_sector c ·.1) fun k i => bar (b k.1 k.2 i)

/-- The vector with the coefficients `f` in one block. -/
noncomputable def sectorVec (m t : ℕ) (f : ℕ → ℝ) : Orbital :=
  ∑ i ∈ range (up_sector c m), (f i : ℂ) • bar (b m t i)

/-- The matrix of `T - 1`. -/
noncomputable def kickMatrix (m i j : ℕ) : ℝ := seaMatrix c 0 m i j * parity m j

/-- The matrix of `1 - T T†`, less its first `n` eigenvectors. -/
noncomputable def restMatrix (n m i j : ℕ) : ℝ :=
  -seaMatrix c 1 m i j - ∑ v ∈ range n,
    if up_vector_order c v = m then up_excited c v * up_vector c v i * up_vector c v j else 0

variable {b c}

/-! ### Bookkeeping -/

theorem mem_sectors {k} : k ∈ sectors c ↔ k.1 < up_degrees c ∧ k.2 < up_copies k.1 := by
  simp [sectors, slots]

theorem sum_sectors (f : ℕ → ℝ) :
    ∑ k ∈ sectors c, f k.1 = ∑ m ∈ range (up_degrees c), up_copies m * f m := by
  simp [sectors, slots, sum_sigma]

theorem parity_mul_self (m i : ℕ) : parity m i * parity m i = 1 := by simp [parity, ← mul_pow]

theorem norm_parity_eq (m i : ℕ) : ‖(parity m i : ℂ)‖ = 1 := by simp [parity]

theorem defect_square_eq (m : ℕ) :
    up_defect_square c m =
      ∑ i ∈ range (up_sector c m), ∑ j ∈ range (up_sector c m), restMatrix c 0 m i j ^ 2 := by
  simp only [up_defect_square, sum_mul, ← mul_pow, up_modulus_mul, sq_abs, restMatrix,
    sum_range_zero, sub_zero, neg_sq, seaMatrix]

theorem inner_sectorOp (M : ℕ → ℕ → ℕ → ℝ) (x y : Orbital) :
    ⟪x, sectorOp b c M y⟫ =
      ∑ m ∈ range (up_degrees c), ∑ t ∈ range (up_copies m), ∑ i ∈ range (up_sector c m),
        ∑ j ∈ range (up_sector c m), M m i j * (⟪x, bar (b m t i)⟫ * ⟪bar (b m t j), y⟫) := by
  rw [sectorOp, inner_blockOp, sectors, slots, sum_sigma]

/-! ### Either basis -/

namespace IsBasis

variable (h : IsBasis b c L)
include h

theorem block (ht : t < up_copies m) : OrthonormalOn (range (up_labels (L - m))) (b m t) :=
  fun i hi j hj => by simpa using h.inner_eq ht (mem_range.1 hi) ht (mem_range.1 hj)

theorem hole_bar (m t i : ℕ) : fermiProj (seaOf c) (bar (b m t i)) = bar (b m t i) := by
  rw [← bar_fermiProj, h.hole]

/-- The kick hardly moves the holes of high degree. -/
theorem leaks : Leaks (seaOf c) (seaKick c) (degreeProj b L) (up_leak_beyond c L) := by
  obtain ⟨hu, O⟩ := And.intro h.isKick (OrthonormalOn.bar (AreOrthonormal.blocks h.inner_eq))
  --> hu : IsKick (seaKick c)
  --> O : OrthonormalOn (slots (slots (range L) up_copies) fun x => up_labels (L - x.fst)) fun i => bar ((fun k => b k.fst k.snd) i.fst i.snd)
  have hA := isHS_mulOp_fermiProj (seaOf c) hu.memLp_sub_one hu.2
  --> hA : IsHS ((mulOp fun x => seaKick c x - 1) * fermiProj ↑(seaOf c))
  rw [degreeProj, blockProj]
  --> ⊢ Leaks (seaOf c) (seaKick c) (dyads (slots (slots (range L) up_copies) fun x => up_labels (L - x.fst)) (fun p => bar (b p.fst.fst p.fst.snd p.snd)) fun p => bar (b p.fst.fst p.fst.snd p.snd)) (up_leak_beyond c L)
  refine ⟨hu, O.isStarProjection, ((hA.mul_right _).hsLe_sqrt (le_of_eq ?_)).mono h.leak⟩
  --> ⊢ hsNorm ((mulOp fun x => seaKick c x - 1) * fermiProj ↑(seaOf c) * (1 - dyads … … …)) ^ 2 = (∫ (x : Space), ‖seaKick c x - 1‖ ^ 2) * seaDensity c - ∑ m ∈ range L, ∑ t ∈ range (up_copies m), ∑ i ∈ range (up_labels (L - m)), ‖(mulOp fun x => seaKick c x - 1) (b m t i)‖ ^ 2
  rw [O.hsNorm_rest_sq hA, hsNorm_mulOp_fermiProj_sq (seaOf c) hu.memLp_sub_one hu.2, seaDensity_eq,
    slots, sum_sigma, slots, sum_sigma]
  --> ⊢ … * fermiKernel (↑(seaOf c)) 0 - ∑ a ∈ range L, ∑ s ∈ range (up_copies a), ∑ s_1 ∈ range (up_labels (L - ⟨a, s⟩.fst)), ‖((mulOp fun x => seaKick c x - 1) * fermiProj ↑(seaOf c)) (bar ((fun k => b k.fst k.snd) ⟨⟨a, s⟩, s_1⟩.fst ⟨⟨a, s⟩, s_1⟩.snd))‖ ^ 2 = (∫ (x : Space), ‖seaKick c x - 1‖ ^ 2) * fermiKernel (↑(seaOf c)) 0 - …
  congr! 4 with m _ t ht i hi
  --> m : ℕ;  a✝ : m ∈ range L;  t : ℕ;  ht : t ∈ range (up_copies m);  i : ℕ
  --> hi : i ∈ range (up_labels (L - m))
  --> ⊢ ‖… (bar ((fun k => b k.fst k.snd) ⟨⟨m, t⟩, i⟩.fst ⟨⟨m, t⟩, i⟩.snd))‖ ^ 2 = …
  rw [mul_apply_eq_comp, h.hole_bar, h.bar_eq (mem_range.1 ht) (mem_range.1 hi), map_smul,
    norm_smul, norm_parity_eq, one_mul]

/-- The kick doesn't mix the blocks. -/
theorem proj_kick (ht : t < up_copies m) (hj : j < up_labels (L - m)) :
    degreeProj b L ((toeplitz (seaOf c) (seaKick c) - 1) (b m t j)) =
      ∑ i ∈ range (up_labels (L - m)),
        pairing (b m t i) (mulOp (seaKick c · - 1) (b m t j)) • bar (b m t i) := by
  have hm : m < L := Nat.lt_of_sub_ne_zero fun e => by simp [e, up_labels] at hj
  rw [degreeProj, blockProj, dyads_apply, slots, sum_sigma]
  --> ⊢ ∑ a ∈ slots (range L) up_copies, ∑ s ∈ range (up_labels (L - a.fst)), ⟪bar (b ⟨a, s⟩.fst.fst ⟨a, s⟩.fst.snd ⟨a, s⟩.snd), … (b m t j)⟫ • bar (b ⟨a, s⟩.fst.fst ⟨a, s⟩.fst.snd ⟨a, s⟩.snd) = …
  simp only [inner_toeplitz_sub_one h.isKick (h.hole_bar ..) (h.hole ..), pairing_eq_inner]
  --> ⊢ ∑ x ∈ slots (range L) up_copies, ∑ x_1 ∈ range (up_labels (L - x.fst)), ⟪bar (b x.fst x.snd x_1), (mulOp fun x => seaKick c x - 1) (b m t j)⟫ • bar (b x.fst x.snd x_1) = ∑ x ∈ range (up_labels (L - m)), ⟪bar (b m t x), (mulOp fun x => seaKick c x - 1) (b m t j)⟫ • bar (b m t x)
  refine sum_eq_single_of_mem (⟨m, t⟩ : Σ _ : ℕ, ℕ) (by simp [slots, hm, ht])
    fun k hk ne => sum_eq_zero fun i hi => ?_
  --> k : (_ : ℕ) × ℕ;  hk : k ∈ slots (range L) up_copies;  ne : k ≠ ⟨m, t⟩;  i : ℕ
  --> hi : i ∈ range (up_labels (L - k.fst))
  --> ⊢ ⟪bar (b k.fst k.snd i), (mulOp fun x => seaKick c x - 1) (b m t j)⟫ • bar (b k.fst k.snd i) = 0
  rw [← pairing_eq_inner, h.apart (mem_range.1 (mem_sigma.1 hk).2) (mem_range.1 hi) ht hj
    fun e => ne (Sigma.ext e.1 e.2.heq), zero_smul]

end IsBasis

/-! ### The matrices -/

namespace IsProblem

variable (h : IsProblem b c)
include h
theorem areBlocks : AreBlocks (sectors c) (up_sector c ·.1) fun k i => bar (b k.1 k.2 i) :=
  OrthonormalOn.bar (AreOrthonormal.blocks h.inner_eq)

/-- The Hilbert-Schmidt norm, order by order. -/
theorem hsNorm_sectorOp (M : ℕ → ℕ → ℕ → ℝ) :
    hsNorm (sectorOp b c M) ^ 2 = ∑ m ∈ range (up_degrees c),
      up_copies m * ∑ i ∈ range (up_sector c m), ∑ j ∈ range (up_sector c m), M m i j ^ 2 := by
  simp only [sectorOp, h.areBlocks.hsNorm_blockOp_sq, ← sum_sectors, Complex.norm_real,
    Real.norm_eq_abs, sq_abs]

theorem hsNorm_eq : hsNorm (sectorOp b c (restMatrix c 0)) = up_defect_norm c := by
  simp only [up_defect_norm, defect_square_eq, ← h.hsNorm_sectorOp, Real.sqrt_sq (hsNorm_nonneg _)]

theorem isWeakKick : IsWeakKick (seaOf c) (seaKick c) := by
  obtain ⟨f, hf, lt, hx⟩ := h.angle
  --> f : Space → ℝ;  hf : Integrable f volume;  lt : up_sea_swing c < Real.pi / 2
  --> hx : ∀ (x : Space), seaKick c x = cis (f x) ∧ f (-x) = -f x ∧ |f x| ≤ up_sea_swing c
  exact funext (fun x => (hx x).1) ▸ isWeakKick_cis hf (fun x => (hx x).2.2) lt

theorem isSlight_of_entries {M} {a : ℝ} (ha : 0 ≤ a)
    (hM : ∀ m, ∀ t < up_copies m, ∀ i < up_sector c m, ∀ j < up_sector c m, ‖M ⟨m, t⟩ i j‖ ≤ a) :
    IsSlight (blockOp (sectors c) (up_sector c ·.1) (fun k i => bar (b k.1 k.2 i)) M)
      (√(up_dimension c 2) * a) (up_dimension c 1 * a) := by
  simp only [up_dimension, ← sum_sectors, pow_one]
  --> ⊢ IsSlight … (√(∑ k ∈ sectors c, ↑(up_sector c k.fst) ^ 2) * a) ((∑ k ∈ sectors c, ↑(up_sector c k.fst)) * a)
  exact h.areBlocks.isSlight_blockOp ha fun k hk => hM _ _ (mem_sectors.1 hk).2

/-- **The stored matrices are a model of the kick.** -/
theorem isModel :
    IsModel (seaOf c) (seaKick c) (sectorProj b c) (sectorOp b c (kickMatrix c))
      (sectorOp b c (restMatrix c 0)) (up_leak c) (up_inner_error c)
      (up_dimension c 1 * up_element_error c) := by
  have proj : sectorProj b c = degreeProj b (up_degrees c) := rfl
  have pos : 0 ≤ up_element_error c := le_max_of_le_right (by have := up_ulp_pos; /-> this : 0 < up_ulp  ⊢ 0 ≤ ↑(3 * (up_sector c 0 + 2) + up_matrix_cut c 1) * up_ulp / 5 -/ positivity)
  -- Within the basis, `T - 1` is block diagonal, and its entries are near the stored ones.
  refine ⟨proj ▸ h.leaks,
    (h.isSlight_of_entries
      (M := (fun k i j =>
          parity k.1 j * pairing (b k.1 k.2 i) (mulOp (seaKick c · - 1) (b k.1 k.2 j))) -
        fun k i j => (kickMatrix c k.1 i j : ℂ)) pos
      fun m t ht i hi j hj => ?_).congr ?_,
    ?_, h.checks.first_order_le⟩
  --> m t : ℕ;  ht : t < up_copies m;  i : ℕ;  hi : i < up_sector c m;  j : ℕ;  hj : j < up_sector c m
  --> ⊢ ‖((fun k i j => ↑(parity k.fst j) * pairing (b k.fst k.snd i) ((mulOp fun x => seaKick c x - 1) (b k.fst k.snd j))) - fun k i j => ↑(kickMatrix c k.fst i j)) ⟨m, t⟩ i j‖ ≤ up_element_error c
  · obtain ⟨inside, e⟩ := h.stored two_pos hi hj
    --> inside : up_inside (up_matrix 0 c m i j) = 1;  e : up_matrix 0 c m i j = up_element c m i j
    simp only [Pi.sub_apply, kickMatrix, Complex.ofReal_mul, mul_comm (parity m j : ℂ), ← sub_mul,
      norm_mul, norm_parity_eq, mul_one, seaMatrix, e] at inside ⊢
    --> inside : up_inside (up_element c m i j) = 1
    --> ⊢ ‖pairing (b m t i) ((mulOp fun x => seaKick c x - 1) (b m t j)) - ↑(wordValue (up_element c m i j))‖ ≤ up_element_error c
    exact h.kick ht hi hj inside
  --> ⊢ blockOp (sectors c) (fun x => up_sector c x.fst) (fun k i => bar (b k.fst k.snd i)) ((fun k i j => ↑(parity k.fst j) * pairing (b k.fst k.snd i) ((mulOp fun x => seaKick c x - 1) (b k.fst k.snd j))) - fun k i j => ↑(kickMatrix c k.fst i j)) = sectorProj b c * (toeplitz (↑(seaOf c)) (seaKick c) - 1) * sectorProj b c - sectorOp b c (kickMatrix c)
  · rw [← blockOp_sub, sectorOp, sub_left_inj, sectorProj, blockProj, mul_dyads, blockOp]
    refine dyads_congr fun p hp => ?_
    --> p : (_ : (_ : ℕ) × ℕ) × ℕ;  hp : p ∈ slots (sectors c) fun x => up_sector c x.fst
    --> ⊢ ∑ i ∈ range (up_sector c p.fst.fst), (↑(parity p.fst.fst p.snd) * pairing (b p.fst.fst p.fst.snd i) ((mulOp fun x => seaKick c x - 1) (b p.fst.fst p.fst.snd p.snd))) • bar (b p.fst.fst p.fst.snd i) = ((dyads (slots (sectors c) fun x => up_sector c x.fst) (fun p => bar (b p.fst.fst p.fst.snd p.snd)) fun p => bar (b p.fst.fst p.fst.snd p.snd)) * …) (bar (b p.fst.fst p.fst.snd p.snd))
    obtain ⟨⟨-, ht⟩, hj⟩ := (mem_sigma.1 hp).imp mem_sectors.1 mem_range.1
    --> hj : p.snd < (fun x => up_sector c x.fst) p.fst;  ht : p.fst.snd < up_copies p.fst.fst
    rw [← blockProj.eq_1 _ _ fun k : Σ _ : ℕ, ℕ => (bar <| b k.1 k.2 ·), ← sectorProj, proj,
      h.bar_eq ht hj, map_smul, mul_apply_eq_comp, h.proj_kick ht hj, smul_sum]
    --> ⊢ … = ∑ x ∈ range (up_labels (up_degrees c - p.fst.fst)), ↑(parity p.fst.fst p.snd) • pairing (b p.fst.fst p.fst.snd x) ((mulOp fun x => seaKick c x - 1) (b p.fst.fst p.fst.snd p.snd)) • bar (b p.fst.fst p.fst.snd x)
    simp only [smul_smul, up_sector]
  -- The second matrix follows from the first, entry by entry.
  --> ⊢ IsSlight (sectorOp b c (kickMatrix c) + star (sectorOp b c (kickMatrix c)) + sectorOp b c (kickMatrix c) * star (sectorOp b c (kickMatrix c)) + sectorOp b c (restMatrix c 0)) (5 * up_inner_error c) (5 * …)
  · simp only [sectorOp, star_blockOp, h.areBlocks.blockOp_mul, blockOp_add]
    --> ⊢ IsSlight (blockOp (sectors c) (fun x => up_sector c x.fst) (fun k i => bar (b k.fst k.snd i)) ((((fun k i j => ↑(kickMatrix c k.fst i j)) + fun k i j => (starRingEnd ℂ) ↑(kickMatrix c k.fst j i)) + fun k i j => ∑ l ∈ range (up_sector c k.fst), ↑(kickMatrix c k.fst i l) * (starRingEnd ℂ) ↑(kickMatrix c k.fst j l)) + fun k i j => ↑(restMatrix c 0 k.fst i j))) (5 * up_inner_error c) …
    rw [up_inner_error, mul_left_comm, mul_left_comm 5]
    --> ⊢ IsSlight … (√(up_dimension c 2) * (5 * up_element_error c)) (up_dimension c 1 * (5 * up_element_error c))
    refine h.isSlight_of_entries (by positivity) fun m t ht i hi j hj =>
      le_of_eq_of_le ?_ (h.defect hi hj)
    --> m t : ℕ;  ht : t < up_copies m;  i : ℕ;  hi : i < up_sector c m;  j : ℕ;  hj : j < up_sector c m
    --> ⊢ ‖… ⟨m, t⟩ i j‖ = |seaMatrix c 1 m i j - (∑ k ∈ range (up_sector c m), seaMatrix c 0 m i k * seaMatrix c 0 m j k + (parity m i + parity m j) * seaMatrix c 0 m i j)|
    simp only [Pi.add_apply, Complex.conj_ofReal]
    --> ⊢ ‖↑(kickMatrix c m i j) + ↑(kickMatrix c m j i) + ∑ x ∈ range (up_sector c m), ↑(kickMatrix c m i x) * ↑(kickMatrix c m j x) + ↑(restMatrix c 0 m i j)‖ = …
    norm_cast
    --> ⊢ ‖kickMatrix c m i j + kickMatrix c m j i + ∑ i_1 ∈ range (up_sector c m), kickMatrix c m i i_1 * kickMatrix c m j i_1 + restMatrix c 0 m i j‖ = …
    simp only [kickMatrix, restMatrix, sum_range_zero, mul_mul_mul_comm _ (parity m _),
      parity_mul_self, mul_one, seaMatrix_comm c 0 m j i]
    --> ⊢ ‖seaMatrix c 0 m i j * parity m j + seaMatrix c 0 m i j * parity m i + ∑ i_1 ∈ range (up_sector c m), seaMatrix c 0 m i i_1 * seaMatrix c 0 m j i_1 + (-seaMatrix c 1 m i j - 0)‖ = …
    exact abs_eq_abs.2 (.inr (by ring))

/-- The error of the stored matrix for `1 - T T†`. -/
theorem hsLe_defect :
    HSLe (Sea.defect (seaOf c) (seaKick c) - sectorOp b c (restMatrix c 0)) (up_defect_error c) :=
  h.isModel.hsLe_defect <| Real.le_sqrt_of_sq_le <| norm_defect.ge.trans <|
    ((HSLe.add ⟨isHS_dyads, h.hsNorm_eq.le⟩ h.isModel.hsLe_defect_one).congr
      (add_sub_cancel ..)).norm_le

end IsProblem

end Jellium.TwoSided.Sea

end Jellium.Upper.TwoSided.Sea.Operators

section Jellium.Upper.TwoSided.Sea.Modes

/-!
# The stored vectors are modes of the kick

This file reads `Vectors.py`. A vector gives one mode if its order is 0, and two otherwise. The
leading modes converge much faster than the whole matrix, so we measure their true errors, in an
*outer* basis that has more rows than are stored.

## Main results

* `IsProblem.areModes`: the vectors solve their exact equations within `up_mode_error`.
* `IsProblem.form_rest` and `IsProblem.hsLe_rest`: two norms of what they leave of the defect.
-/

open MeasureTheory Finset Numerics Jellium.Kick Jellium.Dipoles Jellium.Math
open scoped Shortcuts ComplexConjugate ComplexInnerProductSpace

namespace Jellium.TwoSided.Sea

variable (b : ℕ → ℕ → ℕ → Orbital) (c : ℕ) {m n t v w j : ℕ}

/-- In the outer basis, how far `T - 1` takes a vector from its target. -/
noncomputable def vectorMiss (v t : ℕ) : Orbital :=
  degreeProj b (up_outer c) ((toeplitz (seaOf c) (seaKick c) - 1) (seaVector b c v t)) -
    sectorVec b c (up_vector_order c v) t (up_target c v)

/-- The hole of mode `j`. -/
noncomputable def modeHole (j : ℕ) : Orbital :=
  seaVector b c (up_mode_vector c j) (up_mode_twist c j)

/-- The eigenvalue of mode `j`. -/
noncomputable def modeValue (j : ℕ) : ℝ := up_eigenvalue c (up_mode_vector c j)

variable {b c}

/-! ### Bookkeeping -/

/-- Copy `t` of vector `v` is the mode with the number `up_modes c v + t`. -/
theorem mode_at (hv : v < up_vectors c) (ht : t < up_copies (up_vector_order c v)) :
    up_mode_vector c (up_modes c v + t) = v ∧ up_mode_twist c (up_modes c v + t) = t := by
  have : up_mode_vector c (up_modes c v + t) = v :=
    count_runs (fun v => up_copies (up_vector_order c v)) hv ht
  exact ⟨this, by rw [up_mode_twist, this, Nat.add_sub_cancel_left]⟩

theorem mode_spec (hn : n ≤ up_vectors c) (hj : j < up_modes c n) :
    up_mode_vector c j < n ∧ up_mode_twist c j < up_copies (up_mode_order c j) ∧
    up_modes c (up_mode_vector c j) + up_mode_twist c j = j := by
  obtain ⟨v, hv, t, ht, rfl⟩ : ∃ v < n, ∃ t < _, up_modes c v + t = j := exists_run _ hj
  --> v : ℕ;  hv : v < n;  t : ℕ;  ht : t < up_copies (up_vector_order c v)
  --> hj : up_modes c v + t < up_modes c n
  --> ⊢ up_mode_vector c (up_modes c v + t) < n ∧ up_mode_twist c (up_modes c v + t) < up_copies (up_mode_order c (up_modes c v + t)) ∧ up_modes c (up_mode_vector c (up_modes c v + t)) + up_mode_twist c (up_modes c v + t) = up_modes c v + t
  simp only [up_mode_order, mode_at (hv.trans_le hn) ht, hv, ht, and_self]

theorem sum_modes {M : Type*} [AddCommMonoid M] (hn : n ≤ up_vectors c) (f : ℕ → ℕ → M) :
    ∑ j ∈ range (up_modes c n), f (up_mode_vector c j) (up_mode_twist c j) =
      ∑ v ∈ range n, ∑ t ∈ range (up_copies (up_vector_order c v)), f v t :=
  (sum_runs ..).trans <| sum_congr rfl fun _ hv => sum_congr rfl fun _ ht =>
    (mode_at ((mem_range.1 hv).trans_le hn) (mem_range.1 ht)).elim (congrArg₂ f)

theorem rest_square_le_most {k : ℕ} (h : m < k) :
    up_rest_square c (up_vectors c) m ≤ up_rest_most k c := by
  induction k, h using Nat.le_induction <;> rw [up_rest_most] <;> simp [*]

theorem rest_top_mono : Monotone (up_rest_top · c) :=
  monotone_nat_of_le_succ fun k => by simp [up_rest_top.eq_1 (k + 1)]

theorem sqrt_le_rest_top (k : ℕ) :
    √(up_rest_most (up_degrees c) c) + up_defect_error c ≤ up_rest_top k c :=
  le_of_eq_of_le (by simp [up_rest_top.eq_1 0]) (rest_top_mono k.zero_le)

theorem excited_le_rest_top (hn : n ≤ v) (hv : v < up_vectors c) :
    up_excited c v ≤ up_rest_top (up_vectors c - n) c := by
  refine le_trans ?_ (rest_top_mono (Nat.sub_le_sub_left hn _))
  --> ⊢ up_excited c v ≤ (fun x => up_rest_top x c) (up_vectors c - v)
  simp [up_rest_top.eq_1 (up_vectors c - v), Nat.sub_ne_zero_of_lt hv, Nat.sub_sub_self hv.le]

theorem modes_mono (h : n ≤ v) : range (up_modes c n) ⊆ range (up_modes c v) :=
  range_mono (sum_le_sum_of_subset (range_mono h))

/-- The complex conjugate of a vector. -/
theorem bar_vector (v t : ℕ) :
    bar (seaVector b c v t) = sectorVec b c (up_vector_order c v) t (up_vector c v) :=
  ext_inner_right ℂ fun x => by
    --> ⊢ ⟪bar (seaVector b c v t), x⟫ = ⟪sectorVec b c (up_vector_order c v) t (up_vector c v), x⟫
    simp only [sectorVec, sum_inner, inner_smul_left, Complex.conj_ofReal, ← pairing_eq_inner,
      seaVector, sum_pairing, smul_pairing, up_vector_size]

/-- A sum over the modes, by vectors and their copies. -/
theorem inner_onModes (hn : n ≤ up_vectors c) (a : ℕ → ℝ) (f : Orbital → Orbital) (x y : Orbital) :
    ⟪x, onModes (up_modes c n) (modeHole b c)
        (fun j => (a (up_mode_vector c j) : ℂ) • f (modeHole b c j)) y⟫ =
      ∑ v ∈ range n, ∑ t ∈ range (up_copies (up_vector_order c v)),
        a v * (⟪x, f (seaVector b c v t)⟫ * ⟪bar (seaVector b c v t), y⟫) := by
  rw [← sum_modes hn, inner_dyads]
  --> ⊢ ∑ i ∈ range (up_modes c n), ⟪bar (modeHole b c i), y⟫ * ⟪x, ↑(a (up_mode_vector c i)) • f (modeHole b c i)⟫ = ∑ j ∈ range (up_modes c n), ↑(a (up_mode_vector c j)) * (⟪x, f (seaVector b c (up_mode_vector c j) (up_mode_twist c j))⟫ * ⟪bar (seaVector b c (up_mode_vector c j) (up_mode_twist c j)), y⟫)
  exact sum_congr rfl fun j _ => by rw [inner_smul_right, mul_rotate', modeHole]

/-! ### Gram and Schmidt -/

theorem orthogonal_eq (hv : v < up_vectors c) (i : ℕ) :
    up_orthogonal c v i =
      up_vector_data c v i - ∑ j ∈ range v with up_vector_order c j = up_vector_order c v,
        up_schmidt c j v / up_schmidt c j j * up_orthogonal c j i := by
  simp only [up_orthogonal, ← sum_filter]
  --> ⊢ ∑ a ∈ range (up_vectors c) with up_vector_order c a = up_vector_order c v, up_mixing c v a * up_vector_data c a i = up_vector_data c v i - ∑ x ∈ range v with up_vector_order c x = up_vector_order c v, up_schmidt c x v / up_schmidt c x x * ∑ a ∈ range (up_vectors c) with up_vector_order c a = up_vector_order c x, up_mixing c x a * up_vector_data c a i
  rw [sum_congr rfl fun w hw => by rw [up_mixing, ite_eq_left (by simp_all [up_alike])]]
  --> ⊢ ∑ w ∈ range (up_vectors c) with up_vector_order c w = up_vector_order c v, (↑(if w = v then 1 else 0) - ∑ j ∈ range v, if up_vector_order c j = up_vector_order c v then up_schmidt c j v / up_schmidt c j j * up_mixing c j w else 0) * up_vector_data c w i = …
  simp only [← sum_filter, sub_mul, sum_sub_distrib, sum_mul, mul_sum, mul_assoc]
  exact congrArg₂ _ (by simp [hv])
    (sum_comm.trans (sum_congr rfl fun j hj => by rw [(mem_filter.1 hj).2]))

theorem sum_orthogonal_mul (hv : v < up_vectors c) (f : ℕ → ℝ) :
    ∑ i ∈ range n, up_orthogonal c v i * f i = ∑ i ∈ range n, up_vector_data c v i * f i -
      ∑ j ∈ range v, if up_vector_order c j = up_vector_order c v then
        up_schmidt c j v / up_schmidt c j j * ∑ i ∈ range n, up_orthogonal c j i * f i else 0 := by
  simp only [orthogonal_eq hv, ← sum_filter, sub_mul, sum_sub_distrib, sum_mul, mul_sum, mul_assoc]
  --> ⊢ ∑ x ∈ range n, up_vector_data c v x * f x - ∑ x ∈ range n, ∑ x_1 ∈ range v with up_vector_order c x_1 = up_vector_order c v, up_schmidt c x_1 v / up_schmidt c x_1 x_1 * (up_orthogonal c x_1 x * f x) = … - ∑ a ∈ range v with up_vector_order c a = up_vector_order c v, ∑ i ∈ range n, up_schmidt c a v / up_schmidt c a a * (up_orthogonal c a i * f i)
  rw [sum_comm]

theorem sum_data_mul_orthogonal (hv : v < up_vectors c) (hw : w < up_vectors c)
    (ev : up_vector_order c v = m) (ew : up_vector_order c w = m) :
    ∑ i ∈ range (up_sector c m), up_vector_data c w i * up_orthogonal c v i = up_schmidt c v w := by
  simp only [mul_comm (up_vector_data c w _)]
  --> ⊢ ∑ x ∈ range (up_sector c m), up_orthogonal c v x * up_vector_data c w x = up_schmidt c v w
  induction v using Nat.strong_induction_on with | _ v ih
  --> ih : ∀ m_1 < v, m_1 < up_vectors c → up_vector_order c m_1 = m → ∑ x ∈ range (up_sector c m), up_orthogonal c m_1 x * up_vector_data c w x = up_schmidt c m_1 w
  rw [sum_orthogonal_mul hv, up_schmidt, up_vector_size, ev, ite_eq_left (by simp [up_alike, *])]
  simp +contextual only [fun j hj => ih j (mem_range.1 hj) ((mem_range.1 hj).trans hv)]

/-- The checker applies the Gram–Schmidt process to the stored vectors, and so makes them exactly
orthogonal. -/
theorem sum_orthogonal_sq (h : ∀ v < up_vectors c, 0 < up_schmidt c v v) (hv : v < up_vectors c)
    (hw : w < up_vectors c) (ev : up_vector_order c v = m) (ew : up_vector_order c w = m) :
    ∑ i ∈ range (up_sector c m), up_orthogonal c v i * up_orthogonal c w i =
      if v = w then up_schmidt c w w else 0 := by
  induction e : v + w using Nat.strong_induction_on generalizing v w with | _ k ih
  --> k : ℕ
  --> ih : ∀ m_1 < k, ∀ {v w : ℕ}, v < up_vectors c → w < up_vectors c → up_vector_order c v = m → up_vector_order c w = m → v + w = m_1 → ∑ i ∈ range (up_sector c m), up_orthogonal c v i * up_orthogonal c w i = if v = w then up_schmidt c w w else 0
  --> e : v + w = k
  wlog le : w ≤ v generalizing v w
  --> this : ∀ {v w : ℕ}, v < up_vectors c → w < up_vectors c → up_vector_order c v = m → up_vector_order c w = m → v + w = k → w ≤ v → ∑ i ∈ range (up_sector c m), up_orthogonal c v i * up_orthogonal c w i = if v = w then up_schmidt c w w else 0
  --> le : ¬w ≤ v
  · simp only [mul_comm (up_orthogonal c v _), this hw hv ew ev (by omega) (by omega)]
    --> ⊢ (if w = v then up_schmidt c v v else 0) = if v = w then up_schmidt c w w else 0
    rw [ite_eq_right (by omega), ite_eq_right (by omega)]
  --> le : w ≤ v
  rw [sum_orthogonal_mul hv, sum_data_mul_orthogonal hw hv ew ev,
    sum_congr rfl (g := fun j => if j = w then up_schmidt c w v else 0) fun j hj => ?_, sum_ite_eq']
  --> ⊢ (up_schmidt c w v - if w ∈ range v then up_schmidt c w v else 0) = if v = w then up_schmidt c w w else 0
  · obtain rfl | lt := le.eq_or_lt
    --> hv : w < up_vectors c;  ev : up_vector_order c w = m;  e : w + w = k;  le : w ≤ w
    --> ⊢ (up_schmidt c w w - if w ∈ range w then up_schmidt c w w else 0) = if w = w then up_schmidt c w w else 0
    exacts [by simp, by simp [lt, lt.ne']]
  --> j : ℕ;  hj : j ∈ range v
  --> ⊢ (if up_vector_order c j = up_vector_order c v then up_schmidt c j v / up_schmidt c j j * ∑ i ∈ range (up_sector c m), up_orthogonal c j i * up_orthogonal c w i else 0) = if j = w then up_schmidt c w v else 0
  have hj := mem_range.1 hj
  --> hj : j < v
  by_cases ej : up_vector_order c j = m
  --> ej : up_vector_order c j = m
  · rw [ev, ite_eq_left ej, ih _ (by omega) (hj.trans hv) hw ej ew rfl]
    --> ⊢ (up_schmidt c j v / up_schmidt c j j * if j = w then up_schmidt c w w else 0) = …
    simp +contextual [(h w hw).ne']
  --> ej : ¬up_vector_order c j = m
  · rw [ev, ite_eq_right ej, ite_eq_right fun e : j = w => ej (e ▸ ew)]

namespace IsProblem

variable (h : IsProblem b c)
include h

/-- The coefficients of the vectors of one order are orthonormal. -/
theorem dot_eq (hv : v < up_vectors c) (hw : w < up_vectors c) (ev : up_vector_order c v = m)
    (ew : up_vector_order c w = m) :
    ∑ i ∈ range (up_sector c m), up_vector c v i * up_vector c w i = if v = w then 1 else 0 := by
  have pos (v hv) := (h.checks.modes v hv).1
  --> pos : ∀ v < up_vectors c, 0 < up_schmidt c v v
  simp only [up_vector, ite_eq_left hv, ite_eq_left hw, div_mul_div_comm, ← sum_div,
    sum_orthogonal_sq pos hv hw ev ew]
  --> ⊢ (if v = w then up_schmidt c w w else 0) / (√(up_schmidt c v v) * √(up_schmidt c w w)) = if v = w then 1 else 0
  split_ifs with e
  --> e : v = w  ⊢ up_schmidt c w w / (√(up_schmidt c v v) * √(up_schmidt c w w)) = 1
  exacts [by rw [e, Real.mul_self_sqrt (pos w hw).le, div_self (pos w hw).ne'], zero_div _]

/-! ### Rounding errors -/

/-- One line of a matrix times a vector, in fixed point. -/
theorem abs_apply_sub_le {f : ℕ → ℕ} (hv : v < up_vectors c + 6) (e : up_vector_order c v = m)
    (inside : ∀ j < up_sector c m, up_inside (f j) = 1) :
    letI n := up_sector c m
    |∑ j ∈ range n, wordValue (f j) * up_vector c v j -
        2 * up_fix_value n (∑ j ∈ range n, up_fix_mul (f j) (up_vector_word c v j))| ≤
      up_apply_error c v := by
  subst e
  --> inside : ∀ j < up_sector c (up_vector_order c v), up_inside (f j) = 1
  --> ⊢ |∑ j ∈ range (up_sector c (up_vector_order c v)), wordValue (f j) * up_vector c v j - 2 * up_fix_value (up_sector c (up_vector_order c v)) (∑ j ∈ range (up_sector c (up_vector_order c v)), …)| ≤ up_apply_error c v
  have := IsWord.sum_const fun j hj =>
    (isWord_of_inside (inside j hj)).mul (isWord_word ((h.checks.stored v hv).2 j hj))
  --> this : IsTotal (up_sector c (up_vector_order c v)) (∑ i ∈ range (up_sector c (up_vector_order c v)), up_fix_mul (f i) (up_word (up_vector c v i / 2))) (∑ i ∈ range (up_sector c (up_vector_order c v)), wordValue (f i) * (up_vector c v i / 2)) (↑(up_sector c (up_vector_order c v)) * up_mul_error 0 up_ulp)
  simp only [← mul_div_assoc, ← sum_div, up_mul_error] at this
  --> this : IsTotal (up_sector c (up_vector_order c v)) … ((∑ i ∈ …, wordValue (f i) * up_vector c v i) / 2) (… * ((1 + 0) * up_ulp + 0 + 3 * up_ulp))
  simp only [up_apply_error, up_vector_size, up_vector_word, Nat.cast_mul, Nat.cast_ofNat, abs_le]
  constructor <;> linarith [abs_le.1 this]

/-- The checker bounds the mean of the second matrix in a vector. -/
theorem le_rayleigh (hv : v < up_vectors c) (e : up_vector_order c v = m) :
    ∑ i ∈ range (up_sector c m),
        up_vector c v i * ∑ j ∈ range (up_sector c m), seaMatrix c 1 m i j * up_vector c v j ≤
      up_rayleigh c v := by
  simp only [up_rayleigh, ite_eq_left hv, up_vector_mass, up_vector_size, e, sum_mul,
    ← sum_add_distrib, seaMatrix]
  --> ⊢ ∑ i ∈ range (up_sector c m), up_vector c v i * ∑ j ∈ range (up_sector c m), wordValue (up_matrix 1 c m i j) * up_vector c v j ≤ ∑ x ∈ range (up_sector c m), (up_vector c v x * (2 * up_fix_value (up_sector c m) (∑ x_1 ∈ range (up_sector c m), up_fix_mul (up_matrix 1 c m x x_1) (up_vector_word c v x_1))) + |up_vector c v x| * up_apply_error c v)
  refine sum_le_sum fun i hi => ?_
  --> i : ℕ;  hi : i ∈ range (up_sector c m)
  --> ⊢ … ≤ up_vector c v i * (2 * up_fix_value (up_sector c m) (∑ x ∈ range (up_sector c m), up_fix_mul (up_matrix 1 c m i x) (up_vector_word c v x))) + |up_vector c v i| * up_apply_error c v
  grw [← h.abs_apply_sub_le (by omega) e fun j hj => (h.stored one_lt_two (mem_range.1 hi) hj).1,
    ← abs_mul, ← le_abs_self, mul_sub, add_sub_cancel]

/-- Removing an eigenvector reduces the Frobenius norm. -/
theorem rest_square (hn : n ≤ up_vectors c) (m : ℕ) :
    ∑ i ∈ range (up_sector c m), ∑ j ∈ range (up_sector c m), restMatrix c n m i j ^ 2 ≤
      up_rest_square c n m := by
  induction n with
  --> hn : 0 ≤ up_vectors c
  --> ⊢ ∑ i ∈ range (up_sector c m), ∑ j ∈ range (up_sector c m), restMatrix c 0 m i j ^ 2 ≤ up_rest_square c 0 m
  | zero => rw [up_rest_square, sum_range_zero, add_zero, defect_square_eq]
  | succ n ih =>
    --> ih : n ≤ up_vectors c → ∑ i ∈ range (up_sector c m), ∑ j ∈ range (up_sector c m), restMatrix c n m i j ^ 2 ≤ up_rest_square c n m
    --> hn : n + 1 ≤ up_vectors c
    --> ⊢ ∑ i ∈ range (up_sector c m), ∑ j ∈ range (up_sector c m), restMatrix c (n + 1) m i j ^ 2 ≤ up_rest_square c (n + 1) m
    simp only [restMatrix, up_rest_square, sum_range_succ, ← sub_sub, ← add_assoc]
    simp only [← restMatrix.eq_1, ← up_rest_square.eq_1]
    --> ⊢ ∑ x ∈ range (up_sector c m), ∑ x_1 ∈ range (up_sector c m), (restMatrix c n m x x_1 - if up_vector_order c n = m then up_excited c n * up_vector c n x * up_vector c n x_1 else 0) ^ 2 ≤ up_rest_square c n m + if up_vector_order c n = m then up_excited c n * (2 * up_rayleigh c n + up_excited c n) else 0
    by_cases e : up_vector_order c n = m
    swap
    --> e : ¬up_vector_order c n = m
    · simpa only [ite_eq_right e, sub_zero, add_zero] using ih (by omega)
    --> e : up_vector_order c n = m
    have unit : ∑ i ∈ range (up_sector c m), up_vector c n i ^ 2 = 1 := by
      simpa [sq] using h.dot_eq hn hn e e
    -- The new vector is orthogonal to those removed before, so it still sees the whole matrix.
    have apply (i) : ∑ j ∈ range (up_sector c m), restMatrix c n m i j * up_vector c n j =
        -∑ j ∈ range (up_sector c m), seaMatrix c 1 m i j * up_vector c n j := by
      simp only [restMatrix, sub_mul, sum_sub_distrib, neg_mul, sum_neg_distrib, sub_eq_self,
        sum_mul]
      --> ⊢ ∑ x ∈ range (up_sector c m), ∑ i_1 ∈ range n, (if up_vector_order c i_1 = m then up_excited c i_1 * up_vector c i_1 i * up_vector c i_1 x else 0) * up_vector c n x = 0
      refine sum_comm.trans (sum_eq_zero fun v hv => ?_)
      --> v : ℕ;  hv : v ∈ range n
      --> ⊢ ∑ x ∈ range (up_sector c m), (if up_vector_order c v = m then up_excited c v * up_vector c v i * up_vector c v x else 0) * up_vector c n x = 0
      have hv := mem_range.1 hv
      --> hv : v < n
      simp +contextual [mul_assoc, ← mul_sum, (h.dot_eq (hv.trans hn) hn · e), hv.ne]
    have hx : 0 ≤ up_excited c n :=
      sub_nonneg.2 ((sq_le_one_iff_abs_le_one _).2 (h.checks.modes n hn).2.2.le)
    simp only [ite_eq_left e]
    -- Expand the square. The cross term is the vector's Rayleigh quotient.
    --> ⊢ ∑ x ∈ range (up_sector c m), ∑ x_1 ∈ range (up_sector c m), (restMatrix c n m x x_1 - …) ^ 2 ≤ up_rest_square c n m + …
    grw [← ih (by omega), ← h.le_rayleigh hn e]
    --> ⊢ … ≤ ∑ i ∈ range (up_sector c m), ∑ j ∈ range (up_sector c m), restMatrix c n m i j ^ 2 + up_excited c n * (2 * ∑ i ∈ range (up_sector c m), up_vector c n i * ∑ j ∈ range (up_sector c m), seaMatrix c 1 m i j * up_vector c n j + up_excited c n)
    conv_rhs => enter [2, 2, 2]; rw [← mul_one (up_excited c n), ← unit]
    --> ⊢ … ≤ … + up_excited c n * (… + up_excited c n * ∑ i ∈ range (up_sector c m), up_vector c n i ^ 2)
    rw [mul_sum, mul_sum, ← sum_add_distrib, mul_sum, ← sum_add_distrib]
    --> ⊢ … ≤ ∑ x ∈ range (up_sector c m), (∑ j ∈ range (up_sector c m), restMatrix c n m x j ^ 2 + up_excited c n * (2 * (up_vector c n x * ∑ j ∈ range (up_sector c m), seaMatrix c 1 m x j * up_vector c n j) + up_excited c n * up_vector c n x ^ 2))
    refine (sum_congr rfl fun i _ => ?_).le
    --> i : ℕ;  x✝ : i ∈ range (up_sector c m)
    --> ⊢ ∑ x ∈ range (up_sector c m), (restMatrix c n m i x - up_excited c n * up_vector c n i * up_vector c n x) ^ 2 = ∑ j ∈ range (up_sector c m), restMatrix c n m i j ^ 2 + up_excited c n * (2 * (up_vector c n i * ∑ j ∈ range (up_sector c m), seaMatrix c 1 m i j * up_vector c n j) + up_excited c n * up_vector c n i ^ 2)
    simp only [sub_sq, sum_add_distrib, sum_sub_distrib, mul_pow, mul_assoc,
      mul_left_comm (restMatrix c n m i _), ← mul_sum, unit, apply]
    --> ⊢ ∑ x ∈ range (up_sector c m), restMatrix c n m i x ^ 2 - 2 * (up_excited c n * (up_vector c n i * -…)) + up_excited c n ^ 2 * (up_vector c n i ^ 2 * 1) = ∑ j ∈ range (up_sector c m), restMatrix c n m i j ^ 2 + up_excited c n * (2 * (up_vector c n i * ∑ j ∈ range (up_sector c m), seaMatrix c 1 m i j * up_vector c n j) + …)
    ring

/-! ### The vectors -/

theorem hole_vector (v t : ℕ) : fermiProj (seaOf c) (seaVector b c v t) = seaVector b c v t := by
  simp only [seaVector, map_sum, map_smul, h.hole]

/-- The six vectors after the eigenvectors have the order 0. -/
theorem order_extra (hn : n < 6 := by omega) : up_vector_order c (up_vectors c + n) = 0 :=
  h.checks.extra_order n hn

theorem order_lt (hv : v < up_vectors c) : up_vector_order c v < up_degrees c :=
  Nat.lt_of_sub_ne_zero fun e => by simpa [up_sector, e, up_labels] using h.dot_eq hv hv rfl rfl

theorem mem (hv : v < up_vectors c) (ht : t < up_copies (up_vector_order c v)) :
    ⟨up_vector_order c v, t⟩ ∈ sectors c := mem_sectors.2 ⟨h.order_lt hv, ht⟩

theorem norm_vector_sq (ht : t < up_copies (up_vector_order c v)) :
    ‖seaVector b c v t‖ ^ 2 = up_vector_square c v :=
  ((h.block ht).norm_sum_sq _).trans (by simp [up_vector_square, up_vector_size, up_sector])

theorem sector_le (m : ℕ) : up_sector c m ≤ up_labels (up_outer c - m) :=
  up_labels_mono (Nat.sub_le_sub_right h.le_outer m)

/-- A vector, in the conjugate basis. -/
theorem vector_eq (ht : t < up_copies (up_vector_order c v)) :
    letI m := up_vector_order c v
    seaVector b c v t = sectorVec b c m t fun i => parity m i * up_vector c v i :=
  sum_congr rfl fun i hi => by
    --> ⊢ ↑(up_vector c v i) • b (up_vector_order c v) t i = ↑((fun i => parity (up_vector_order c v) i * up_vector c v i) i) • bar (b (up_vector_order c v) t i)
    rw [h.bar_eq ht (mem_range.1 hi), smul_smul, ← Complex.ofReal_mul, mul_right_comm,
      parity_mul_self, one_mul]

/-- A vector misses its target within the outer basis, and by what leaks from that. -/
theorem miss_eq (ht : t < up_copies (up_vector_order c v)) :
    letI γ := seaVector b c v t
    vectorMiss b c v t +
        ((1 - degreeProj b (up_outer c)) * (toeplitz (seaOf c) (seaKick c) - 1)) γ =
      toeplitz (seaOf c) (seaKick c) γ -
        if v < up_vectors c then (up_eigenvalue c v : ℂ) • bar γ
        else sectorVec b c (up_vector_order c v) t (up_vector c (v + 2)) := by
  rw [vectorMiss, mul_apply_eq_comp, sub_apply 1, sub_add_sub_cancel', one_apply_eq_self, sub_apply,
    one_apply_eq_self, sub_sub, sub_right_inj, bar_vector, h.vector_eq ht]
  --> ⊢ (sectorVec b c (up_vector_order c v) t fun i => parity (up_vector_order c v) i * up_vector c v i) + sectorVec b c (up_vector_order c v) t (up_target c v) = if v < up_vectors c then ↑(up_eigenvalue c v) • sectorVec b c (up_vector_order c v) t (up_vector c v) else …
  simp only [sectorVec, ← sum_add_distrib, ← add_smul, ← Complex.ofReal_add, up_target, parity,
    add_sub_cancel]
  split_ifs <;> simp only [smul_sum, smul_smul, Complex.ofReal_mul]

/-- The residuals of the vectors, from the matrix of the kick into a larger basis. -/
theorem le_sector_miss (ht : t < up_copies m) (ne : up_sector_miss c m ≠ 1) :
    ∑ v ∈ range (up_vectors c + 2) with up_vector_order c v = m, ‖vectorMiss b c v t‖ ^ 2 ≤
      up_sector_miss c m := by
  simp only [up_sector_miss, ← sum_filter] at ne ⊢
  have inside := (ite_ne_right_iff.1 ne).1
  --> inside : ∀ i < up_labels (up_outer c - m), ∀ j < up_sector c m, up_inside (up_tall c m i j) = 1
  --> ⊢ (long)
  rw [ite_eq_left inside]
  --> ⊢ … ≤ ∑ a ∈ range (up_vectors c + 2) with up_vector_order c a = m, ∑ x ∈ range (up_labels (up_outer c - m)), (|2 * up_fix_value (up_sector c m) (∑ x_1 ∈ range (up_sector c m), up_fix_mul (up_tall c m x x_1) (up_vector_word c a x_1)) - if x < up_sector c m then up_target c a x else 0| + up_apply_error c a + up_vector_mass c a * up_element_error c) ^ 2
  refine sum_le_sum fun v hv => ?_
  --> v : ℕ;  hv : v ∈ {v ∈ range (up_vectors c + 2) | up_vector_order c v = m}
  --> ⊢ ‖vectorMiss b c v t‖ ^ 2 ≤ ∑ x ∈ range (up_labels (up_outer c - m)), (|2 * up_fix_value (up_sector c m) (∑ x_1 ∈ range (up_sector c m), up_fix_mul (up_tall c m x x_1) (up_vector_word c v x_1)) - if x < up_sector c m then up_target c v x else 0| + up_apply_error c v + up_vector_mass c v * up_element_error c) ^ 2
  obtain ⟨hv, e⟩ := (mem_filter.1 hv).imp_left mem_range.1
  --> hv : v < up_vectors c + 2;  e : up_vector_order c v = m
  have lt {j} (hj : j ∈ range (up_sector c m)) := (mem_range.1 hj).trans_le (h.sector_le m)
  -- Pad the target with zeros, so that the residual is a sum over the orthonormal outer basis.
  --> lt : ∀ {j : ℕ}, j ∈ range (up_sector c m) → j < up_labels (up_outer c - m)
  have pad : sectorVec b c m t (up_target c v) =
      ∑ i ∈ range (up_labels (up_outer c - m)),
        ((if i < up_sector c m then up_target c v i else 0 : ℝ) : ℂ) • bar (b m t i) := by
    refine sum_subset_zero_on_sdiff (range_mono (h.sector_le m)) (fun i hi => ?_) fun i hi => ?_
    --> i : ℕ;  hi : i ∈ range (up_labels (up_outer c - m)) \ range (up_sector c m)
    --> ⊢ ↑(if i < up_sector c m then up_target c v i else 0) • bar (b m t i) = 0
    · rw [ite_eq_right (mt mem_range.2 (mem_sdiff.1 hi).2), Complex.ofReal_zero, zero_smul]
    --> i : ℕ;  hi : i ∈ range (up_sector c m)
    --> ⊢ ↑(up_target c v i) • bar (b m t i) = ↑(if i < up_sector c m then up_target c v i else 0) • bar (b m t i)
    · rw [ite_eq_left (mem_range.1 hi)]
  rw [vectorMiss, seaVector, up_vector_mass, up_vector_size, e, pad, map_sum, map_sum,
    sum_congr rfl fun j hj => by rw [map_smul, map_smul, h.outer.proj_kick ht (lt hj), smul_sum],
    sum_comm]
  --> ⊢ ‖∑ y ∈ range (up_labels (up_outer c - m)), ∑ x ∈ range (up_sector c m), ↑(up_vector c v x) • pairing (b m t y) ((mulOp fun x => seaKick c x - 1) (b m t x)) • bar (b m t y) - ∑ i ∈ range (up_labels (up_outer c - m)), ↑(if i < up_sector c m then up_target c v i else 0) • bar (b m t i)‖ ^ 2 ≤ ∑ x ∈ range (up_labels (up_outer c - m)), (… + (∑ i ∈ range (up_sector c m), |up_vector c v i|) * up_element_error c) ^ 2
  simp only [smul_smul, ← sum_smul, ← sum_sub_distrib, ← sub_smul,
    (h.outer.block ht).bar.norm_sum_sq]
  -- Each coefficient is the computed one, up to rounding and the errors of the elements.
  --> ⊢ ∑ i ∈ range (up_labels (up_outer c - m)), ‖∑ i_1 ∈ range (up_sector c m), ↑(up_vector c v i_1) * pairing (b m t i) ((mulOp fun x => seaKick c x - 1) (b m t i_1)) - …‖ ^ 2 ≤ …
  refine sum_le_sum fun i hi => pow_le_pow_left₀ (norm_nonneg _) ?_ 2
  --> i : ℕ;  hi : i ∈ range (up_labels (up_outer c - m))
  --> ⊢ … ≤ |2 * up_fix_value (up_sector c m) (∑ x ∈ range (up_sector c m), up_fix_mul (up_tall c m i x) (up_vector_word c v x)) - if i < up_sector c m then up_target c v i else 0| + up_apply_error c v + …
  rw [mem_range] at hi
  --> hi : i < up_labels (up_outer c - m)
  grw [← h.abs_apply_sub_le (by omega) e (inside i hi), ← abs_add_le, sub_add_sub_cancel', add_comm,
    ← Real.norm_eq_abs, ← Complex.norm_real, Complex.ofReal_sub]
  --> ⊢ … ≤ … + ‖↑(∑ j ∈ range (up_sector c m), wordValue (up_tall c m i j) * up_vector c v j) - ↑(if i < up_sector c m then up_target c v i else 0)‖
  refine (norm_sub_le_norm_sub_add_norm_sub ..).trans (add_le_add_left ?_ _)
  --> ⊢ ‖… - …‖ ≤ (∑ i ∈ range (up_sector c m), |up_vector c v i|) * up_element_error c
  rw [Complex.ofReal_sum, ← sum_sub_distrib, sum_mul]
  --> ⊢ ‖∑ x ∈ range (up_sector c m), (↑(up_vector c v x) * pairing (b m t i) ((mulOp fun x => seaKick c x - 1) (b m t x)) - ↑(wordValue (up_tall c m i x) * up_vector c v x))‖ ≤ ∑ i ∈ range (up_sector c m), |up_vector c v i| * up_element_error c
  refine norm_sum_le_of_le _ fun j hj => ?_
  --> j : ℕ;  hj : j ∈ range (up_sector c m)
  --> ⊢ ‖↑(up_vector c v j) * pairing (b m t i) ((mulOp fun x => seaKick c x - 1) (b m t j)) - ↑(wordValue (up_tall c m i j) * up_vector c v j)‖ ≤ |up_vector c v j| * up_element_error c
  have := inside i hi j (mem_range.1 hj)
  --> this : up_inside (up_tall c m i j) = 1
  rw [up_tall, ite_eq_right_iff.2 fun hi => (h.stored two_pos hi (mem_range.1 hj)).2] at this ⊢
  --> this : up_inside (up_element c m i j) = 1
  --> ⊢ ‖… - ↑(wordValue (up_element c m i j) * up_vector c v j)‖ ≤ …
  rw [Complex.ofReal_mul, mul_comm _ (up_vector c v j : ℂ), ← mul_sub]
  --> ⊢ ‖↑(up_vector c v j) * (… - ↑(wordValue (up_element c m i j)))‖ ≤ …
  exact norm_mul_le_of_le (Complex.norm_real _).le (h.outer.kick ht hi (lt hj) this)

/-- The whole error of the vectors has two parts: their residuals in the outer basis, and what the
kick scatters beyond it. -/
theorem le_mode_error {s : Finset ℕ} (hs : s ⊆ range (up_vectors c + 2)) :
    √(∑ v ∈ s, ∑ t ∈ range (up_copies (up_vector_order c v)), ‖vectorMiss b c v t‖ ^ 2) +
      up_leak_beyond c (up_outer c) ≤ up_mode_error c := by
  refine add_le_add_left
    (Real.sqrt_le_sqrt ((sum_le_sum_of_subset_of_nonneg hs fun _ _ _ => by positivity).trans ?_)) _
  --> ⊢ ∑ i ∈ range (up_vectors c + 2), ∑ t ∈ range (up_copies (up_vector_order c i)), ‖vectorMiss b c i t‖ ^ 2 ≤ ∑ m ∈ range (up_vector_orders c), ↑(up_copies m) * up_sector_miss c m
  rw [← sum_fiberwise_of_maps_to (s := range (up_vectors c + 2)) fun v hv =>
    mem_range.2 (h.checks.stored v ((mem_range.1 hv).trans (by simp))).1]
  --> ⊢ ∑ j ∈ range (up_vector_orders c), ∑ i ∈ range (up_vectors c + 2) with up_vector_order c i = j, … ≤ …
  refine sum_le_sum fun m hm => ?_
  --> m : ℕ;  hm : m ∈ range (up_vector_orders c)
  --> ⊢ ∑ i ∈ range (up_vectors c + 2) with up_vector_order c i = m, … ≤ ↑(up_copies m) * up_sector_miss c m
  rw [sum_congr rfl fun v hv => by rw [(mem_filter.1 hv).2], sum_comm]
  --> ⊢ ∑ y ∈ range (up_copies m), ∑ x ∈ range (up_vectors c + 2) with up_vector_order c x = m, ‖vectorMiss b c x y‖ ^ 2 ≤ ↑(up_copies m) * up_sector_miss c m
  refine (sum_le_sum fun t ht => h.le_sector_miss (mem_range.1 ht) fun e => ?_).trans (by simp)
  -- A word out of range would make the error at least 1, which the assertion excludes.
  --> t : ℕ;  ht : t ∈ range (up_copies m);  e : up_sector_miss c m = 1  ⊢ False
  have : 1 ≤ up_mode_error c := le_add_of_le_of_nonneg
    (Real.one_le_sqrt.2
      ((single_le_sum (fun m _ => by simp only [up_sector_miss]; positivity) hm).trans'
        (by simp [e, up_copies])))
    (Real.sqrt_nonneg _)
  linarith [h.checks.mode_error_le]

/-- The checker bounds the residual of each vector. -/
theorem norm_vectorMiss_le (hv : v < up_vectors c + 2) :
    ‖vectorMiss b c v 0‖ ≤ up_mode_error c := by
  grw [← h.le_mode_error (singleton_subset_iff.2 (mem_range.2 hv)), sum_singleton, up_copies,
    sum_range_succ', ← h.outer.leaks.leak.nonneg, add_zero]
  --> ⊢ ‖vectorMiss b c v 0‖ ≤ √(∑ k ∈ range (min (up_vector_order c v) 1), ‖vectorMiss b c v (k + 1)‖ ^ 2 + ‖vectorMiss b c v 0‖ ^ 2)
  exact Real.le_sqrt_of_sq_le (le_add_of_nonneg_left (by positivity))

/-- The modes are orthonormal. Different orders, and the cosine and sine of one order, are
orthogonal by symmetry. -/
theorem inner_vector {u : ℕ} (hv : v < up_vectors c) (ht : t < up_copies (up_vector_order c v))
    (hw : w < up_vectors c) (hu : u < up_copies (up_vector_order c w)) :
    ⟪seaVector b c w u, seaVector b c v t⟫ = if v = w ∧ t = u then 1 else 0 := by
  rw [← bar_bar (seaVector b c w u), inner_bar_comm, bar_vector, bar_vector]
  --> ⊢ ⟪sectorVec b c (up_vector_order c v) t (up_vector c v), sectorVec b c (up_vector_order c w) u (up_vector c w)⟫ = if v = w ∧ t = u then 1 else 0
  by_cases e : up_vector_order c v = up_vector_order c w ∧ t = u
  --> e : up_vector_order c v = up_vector_order c w ∧ t = u
  · rw [e.1, e.2]
    --> ⊢ ⟪sectorVec b c (up_vector_order c w) u (up_vector c v), …⟫ = if v = w ∧ u = u then 1 else 0
    refine ((h.areBlocks.block (h.mem hw hu)).inner_sum_sum ..).trans ?_
    --> ⊢ ∑ i ∈ range (up_sector c ⟨up_vector_order c w, u⟩.fst), (starRingEnd ℂ) ↑(up_vector c v i) * ↑(up_vector c w i) = if v = w ∧ u = u then 1 else 0
    simp only [Complex.conj_ofReal, ← Complex.ofReal_mul, ← Complex.ofReal_sum, and_true,
      h.dot_eq hv hw e.1 rfl]
    --> ⊢ ↑(if v = w then 1 else 0) = if v = w then 1 else 0
    exact apply_ite ..
  --> e : ¬(up_vector_order c v = up_vector_order c w ∧ t = u)
  · rw [ite_eq_right (mt (And.imp_left (congrArg _)) e)]
    --> ⊢ ⟪sectorVec b c (up_vector_order c v) t (up_vector c v), sectorVec b c (up_vector_order c w) u (up_vector c w)⟫ = 0
    exact h.areBlocks.inner_eq_zero (h.mem hv ht) (h.mem hw hu) (by simpa using e) ..

theorem norm_vector (hv : v < up_vectors c) (ht : t < up_copies (up_vector_order c v)) :
    ‖seaVector b c v t‖ = 1 := by
  rw [← Real.sqrt_sq (norm_nonneg _), ← re_inner_self, h.inner_vector hv ht hv ht]
  --> ⊢ √(if v = v ∧ t = t then 1 else 0).re = 1
  simp

/-! ### The modes -/

theorem orthonormalOn_modes : OrthonormalOn (range (up_modes c (up_vectors c))) (modeHole b c) := by
  intro i hi j hj
  --> i : ℕ;  hi : i ∈ range (up_modes c (up_vectors c));  j : ℕ
  --> hj : j ∈ range (up_modes c (up_vectors c))
  --> ⊢ ⟪modeHole b c i, modeHole b c j⟫ = if i = j then 1 else 0
  obtain ⟨hv, ht, ei⟩ := mode_spec le_rfl (mem_range.1 hi)
  --> hv : up_mode_vector c i < up_vectors c;  ht : up_mode_twist c i < up_copies (up_mode_order c i)
  --> ei : up_modes c (up_mode_vector c i) + up_mode_twist c i = i
  obtain ⟨hw, hu, ej⟩ := mode_spec le_rfl (mem_range.1 hj)
  --> hw : up_mode_vector c j < up_vectors c;  hu : up_mode_twist c j < up_copies (up_mode_order c j)
  --> ej : up_modes c (up_mode_vector c j) + up_mode_twist c j = j
  exact (h.inner_vector hw hu hv ht).trans
    (if_congr ⟨fun e => by rw [← ej, e.1, e.2, ei], fun e => e ▸ ⟨rfl, rfl⟩⟩ rfl rfl)

/-- **The stored vectors give modes.** -/
theorem areModes (hn : n ≤ up_vectors c) :
    AreModes (seaOf c) (seaKick c) (up_mode_error c)
      (up_modes c n) (modeHole b c) (modeValue c) := by
  have O := h.orthonormalOn_modes.mono (modes_mono hn)
  --> O : OrthonormalOn (range (up_modes c n)) (modeHole b c)
  have spec {j} (hj : j ∈ range _) := mode_spec le_rfl (mem_range.1 (modes_mono (c := c) hn hj))
  --> spec : ∀ {j : ℕ}, j ∈ range (up_modes c n) → up_mode_vector c j < up_vectors c ∧ up_mode_twist c j < up_copies (up_mode_order c j) ∧ up_modes c (up_mode_vector c j) + up_mode_twist c j = j
  refine ⟨h.isKick, O, fun _ => h.hole_vector .., fun _ hj => (h.checks.modes _ (spec hj).1).2,
    ⟨(h.le_mode_error (range_mono (le_add_right hn))).trans' ?_⟩, h.checks.mode_error_le⟩
  --> ⊢ √(∑ i ∈ range (up_modes c n), modeMiss (seaOf c) (seaKick c) (modeHole b c) (modeValue c) i ^ 2) ≤ √(∑ v ∈ range n, ∑ t ∈ range (up_copies (up_vector_order c v)), ‖vectorMiss b c v t‖ ^ 2) + up_leak_beyond c (up_outer c)
  simp only [← sum_modes hn, modeMiss]
  --> ⊢ √(∑ i ∈ range (up_modes c n), ‖(toeplitz (↑(seaOf c)) (seaKick c)) (modeHole b c i) - ↑(modeValue c i) • bar (modeHole b c i)‖ ^ 2) ≤ √(∑ j ∈ range (up_modes c n), ‖vectorMiss b c (up_mode_vector c j) (up_mode_twist c j)‖ ^ 2) + up_leak_beyond c (up_outer c)
  rw [← O.hsNorm_sq, Real.sqrt_sq (hsNorm_nonneg _)]
  -- The modes are orthonormal, so together they lose no more than the leak.
  --> ⊢ hsNorm (dyads (range (up_modes c n)) (fun i => …) (modeHole b c)) ≤ …
  refine (((O.hsLe _).add
    (h.outer.leaks.hsLe_left.contract_right O.isStarProjection.norm_le)).congr ?_).le
  --> ⊢ dyads (range (up_modes c n)) (fun j => …) (modeHole b c) + (1 - degreeProj b (up_outer c)) * (toeplitz (↑(seaOf c)) (seaKick c) - 1) * dyads (range (up_modes c n)) (modeHole b c) (modeHole b c) = dyads (range (up_modes c n)) (fun i => (toeplitz (↑(seaOf c)) (seaKick c)) (modeHole b c i) - ↑(modeValue c i) • bar (modeHole b c i)) (modeHole b c)
  rw [mul_dyads, dyads_add]
  --> ⊢ dyads (range (up_modes c n)) (fun i => vectorMiss b c (up_mode_vector c i) (up_mode_twist c i) + ((1 - degreeProj b (up_outer c)) * …) (modeHole b c i)) (modeHole b c) = …
  exact dyads_congr fun j hj => by
    --> j : ℕ;  hj : j ∈ range (up_modes c n)
    --> ⊢ vectorMiss b c (up_mode_vector c j) (up_mode_twist c j) + … (modeHole b c j) = (toeplitz (↑(seaOf c)) (seaKick c)) (modeHole b c j) - ↑(modeValue c j) • bar (modeHole b c j)
    rw [modeHole, h.miss_eq (spec hj).2.1, ite_eq_left (spec hj).1, modeValue]

/-- What the modes leave of the defect is still block diagonal. -/
theorem sub_modeDefect (hn : n ≤ up_vectors c) :
    sectorOp b c (restMatrix c 0) - modeDefect (up_modes c n) (modeHole b c) (modeValue c) =
      sectorOp b c (restMatrix c n) := by
  rw [sub_eq_iff_eq_add, ← sub_eq_iff_eq_add']
  --> ⊢ sectorOp b c (restMatrix c 0) - sectorOp b c (restMatrix c n) = …
  refine ContinuousLinearMap.ext fun y => ext_inner_left ℂ fun x => ?_
  --> y x : Orbital
  --> ⊢ ⟪x, (sectorOp b c (restMatrix c 0) - sectorOp b c (restMatrix c n)) y⟫ = ⟪x, (modeDefect (up_modes c n) (modeHole b c) (modeValue c)) y⟫
  refine .trans ?_ (inner_onModes hn (up_excited c) bar x y).symm
  --> ⊢ … = ∑ v ∈ range n, ∑ t ∈ range (up_copies (up_vector_order c v)), ↑(up_excited c v) * (⟪x, bar (seaVector b c v t)⟫ * ⟪bar (seaVector b c v t), y⟫)
  rw [sub_apply, inner_sub_right, ← sum_range_sub' fun v => ⟪x, sectorOp b c (restMatrix c v) y⟫]
  --> ⊢ ∑ i ∈ range n, (⟪x, (sectorOp b c (restMatrix c i)) y⟫ - ⟪x, (sectorOp b c (restMatrix c (i + 1))) y⟫) = …
  refine sum_congr rfl fun v hv => ?_
  --> v : ℕ;  hv : v ∈ range n
  --> ⊢ ⟪x, (sectorOp b c (restMatrix c v)) y⟫ - ⟪x, (sectorOp b c (restMatrix c (v + 1))) y⟫ = …
  have hm := mem_range.2 (h.order_lt ((mem_range.1 hv).trans_le hn))
  --> hm : up_vector_order c v ∈ range (up_degrees c)
  have step (m i j) : restMatrix c v m i j - restMatrix c (v + 1) m i j = _ :=
    (sub_sub_sub_cancel_left ..).trans (sum_range_succ_sub_sum _)
  --> step : ∀ (m i j : ℕ), restMatrix c v m i j - restMatrix c (v + 1) m i j = if up_vector_order c v = m then up_excited c v * up_vector c v i * up_vector c v j else 0
  simp only [inner_sectorOp, ← sum_sub_distrib, ← sub_mul, ← Complex.ofReal_sub, step]
  --> ⊢ ∑ x_1 ∈ range (up_degrees c), ∑ x_2 ∈ range (up_copies x_1), ∑ x_3 ∈ range (up_sector c x_1), ∑ x_4 ∈ range (up_sector c x_1), ↑(if up_vector_order c v = x_1 then up_excited c v * up_vector c v x_3 * up_vector c v x_4 else 0) * (⟪x, bar (b x_1 x_2 x_3)⟫ * ⟪bar (b x_1 x_2 x_4), y⟫) = …
  rw [sum_eq_single_of_mem _ hm fun m _ e => by
    --> m : ℕ;  x✝ : m ∈ range (up_degrees c);  e : m ≠ up_vector_order c v
    --> ⊢ ∑ x_1 ∈ range (up_copies m), ∑ x_2 ∈ range (up_sector c m), ∑ x_3 ∈ range (up_sector c m), ↑(if up_vector_order c v = m then up_excited c v * up_vector c v x_2 * up_vector c v x_3 else 0) * (⟪x, bar (b m x_1 x_2)⟫ * ⟪bar (b m x_1 x_3), y⟫) = 0
    simp only [ite_eq_right e.symm, Complex.ofReal_zero, zero_mul, sum_const_zero]]
  --> ⊢ ∑ x_1 ∈ …, ∑ x_2 ∈ range (up_sector c (up_vector_order c v)), ∑ x_3 ∈ range (up_sector c (up_vector_order c v)), ↑(if up_vector_order c v = up_vector_order c v then up_excited c v * up_vector c v x_2 * up_vector c v x_3 else 0) * (⟪x, bar (b (up_vector_order c v) x_1 x_2)⟫ * ⟪bar (b (up_vector_order c v) x_1 x_3), y⟫) = ∑ t ∈ range (up_copies (up_vector_order c v)), …
  refine sum_congr rfl fun t _ => ?_
  --> t : ℕ;  x✝ : t ∈ range (up_copies (up_vector_order c v))
  --> ⊢ ∑ x_1 ∈ …, ∑ x_2 ∈ …, ↑(if … then up_excited c v * up_vector c v x_1 * up_vector c v x_2 else 0) * (⟪x, bar (b (up_vector_order c v) t x_1)⟫ * ⟪bar (b (up_vector_order c v) t x_2), y⟫) = …
  rw [bar_vector, sectorVec, inner_sum, sum_inner, sum_mul_sum]
  --> ⊢ … = ↑(up_excited c v) * ∑ i ∈ range (up_sector c (up_vector_order c v)), ∑ j ∈ range (up_sector c (up_vector_order c v)), ⟪x, ↑(up_vector c v i) • bar (b (up_vector_order c v) t i)⟫ * ⟪↑(up_vector c v j) • bar (b (up_vector_order c v) t j), y⟫
  simp only [mul_sum, inner_smul_left, inner_smul_right, Complex.conj_ofReal, ite_true,
    Complex.ofReal_mul]
  --> ⊢ ∑ x_1 ∈ …, ∑ x_2 ∈ …, ↑(up_excited c v) * ↑(up_vector c v x_1) * ↑(up_vector c v x_2) * … = ∑ x_1 ∈ …, ∑ i ∈ …, ↑(up_excited c v) * (↑(up_vector c v x_1) * ⟪x, bar (b (up_vector_order c v) t x_1)⟫ * (↑(up_vector c v i) * ⟪bar (b (up_vector_order c v) t i), y⟫))
  exact sum_congr rfl fun _ _ => sum_congr rfl fun _ _ => by ring

/-- The checker bounds what the modes leave of the defect. -/
theorem hsLe_rest :
    HSLe (Sea.defect (seaOf c) (seaKick c) -
      modeDefect (up_modes c (up_vectors c)) (modeHole b c) (modeValue c)) (up_rest_size c) := by
  rw [← sub_add_sub_cancel' (sectorOp b c (restMatrix c 0)), h.sub_modeDefect le_rfl]
  --> ⊢ HSLe (sectorOp b c (restMatrix c (up_vectors c)) + (defect (seaOf c) (seaKick c) - sectorOp b c (restMatrix c 0))) (up_rest_size c)
  exact .add (isHS_dyads.hsLe_sqrt <| (h.hsNorm_sectorOp _).trans_le <|
    sum_le_sum fun m _ => by grw [h.rest_square le_rfl]) h.hsLe_defect

theorem rest_top_nonneg (n : ℕ) : 0 ≤ up_rest_top n c :=
  (add_nonneg (Real.sqrt_nonneg _) h.hsLe_defect.nonneg).trans (sqrt_le_rest_top _)

theorem rest_norm_nonneg (n : ℕ) : 0 ≤ up_rest_norm c n :=
  add_nonneg (h.rest_top_nonneg _) (mul_nonneg zero_le_four (h.areModes le_rfl).nonneg)

/-- What `n` modes leave of the defect is bounded by the next eigenvalue, or by a Frobenius norm of
what all the modes leave. -/
theorem form_rest (hn : n ≤ up_vectors c) (x : Orbital) :
    (⟪x, (Sea.defect (seaOf c) (seaKick c) -
        modeDefect (up_modes c n) (modeHole b c) (modeValue c)) x⟫).re ≤
      up_rest_norm c n * ‖x‖ ^ 2 := by
  have close := (h.areModes le_rfl).hsLe_modeDefect.norm_le
  --> close : ‖defect (seaOf c) (seaKick c) * modeProj (up_modes c (up_vectors c)) (modeHole b c) - modeDefect (up_modes c (up_vectors c)) (modeHole b c) (modeValue c)‖ ≤ 2 * up_mode_error c
  rw [modeProj, modeDefect] at close
  --> close : ‖(defect (seaOf c) (seaKick c) * onModes (up_modes c (up_vectors c)) (modeHole b c) fun j => bar (modeHole b c j)) - onModes (up_modes c (up_vectors c)) (modeHole b c) fun j => ↑(1 - modeValue c j ^ 2) • bar (modeHole b c j)‖ ≤ 2 * up_mode_error c
  rw [re_inner_sub_modeDefect, up_rest_norm, show (4 : ℝ) = 2 * 2 by norm_num, mul_assoc]
  --> ⊢ ⟪x, (defect (seaOf c) (seaKick c)) x⟫.re - ∑ j ∈ range (up_modes c n), (1 - modeValue c j ^ 2) * ‖⟪bar (modeHole b c j), x⟫‖ ^ 2 ≤ (up_rest_top (up_vectors c - n) c + 2 * (2 * up_mode_error c)) * ‖x‖ ^ 2
  refine h.orthonormalOn_modes.bar.form_sub_le star_defect close (modes_mono hn) (fun j hj => ?_)
    (fun x => ?_) (h.rest_top_nonneg _) x
  --> j : ℕ;  hj : j ∈ range (up_modes c (up_vectors c)) \ range (up_modes c n)
  --> ⊢ 1 - modeValue c j ^ 2 ≤ up_rest_top (up_vectors c - n) c
  · obtain ⟨hv, ht, e⟩ := mode_spec le_rfl (mem_range.1 (mem_sdiff.1 hj).1)
    --> hv : up_mode_vector c j < up_vectors c;  ht : up_mode_twist c j < up_copies (up_mode_order c j)
    --> e : up_modes c (up_mode_vector c j) + up_mode_twist c j = j
    refine excited_le_rest_top (not_lt.1 fun lt => (mem_sdiff.1 hj).2 (modes_mono lt ?_)) hv
    --> lt : up_mode_vector c j < n  ⊢ j ∈ range (up_modes c (up_mode_vector c j).succ)
    exact mem_range.2 (e.ge.trans_lt ((Nat.add_lt_add_left ht _).trans_eq (sum_range_succ ..).symm))
  --> ⊢ … - ∑ i ∈ range (up_modes c (up_vectors c)), (1 - modeValue c i ^ 2) * ‖⟪bar (modeHole b c i), x⟫‖ ^ 2 ≤ up_rest_top (up_vectors c - n) c * ‖x‖ ^ 2
  · rw [← re_inner_sub_modeDefect, ← sub_add_sub_cancel' (sectorOp b c (restMatrix c 0)),
      h.sub_modeDefect le_rfl, add_apply, inner_add_right, Complex.add_re]
    --> ⊢ ⟪x, (sectorOp b c (restMatrix c (up_vectors c))) x⟫.re + ⟪x, (defect (seaOf c) (seaKick c) - sectorOp b c (restMatrix c 0)) x⟫.re ≤ …
    grw [← sqrt_le_rest_top, add_mul, re_inner_apply_le h.hsLe_defect.norm_le]
    --> ⊢ … + up_defect_error c * ‖x‖ ^ 2 ≤ √(up_rest_most (up_degrees c) c) * ‖x‖ ^ 2 + up_defect_error c * ‖x‖ ^ 2
    refine add_le_add_left (h.areBlocks.re_inner_le (fun k hk => ?_) x) _
    --> k : (_ : ℕ) × ℕ;  hk : k ∈ sectors c
    --> ⊢ ∑ i ∈ range (up_sector c k.fst), ∑ j ∈ range (up_sector c k.fst), ‖↑(restMatrix c (up_vectors c) k.fst i j)‖ ^ 2 ≤ up_rest_most (up_degrees c) c
    simp only [Complex.norm_real, Real.norm_eq_abs, sq_abs]
    --> ⊢ ∑ x ∈ range (up_sector c k.fst), ∑ x_1 ∈ range (up_sector c k.fst), restMatrix c (up_vectors c) k.fst x x_1 ^ 2 ≤ up_rest_most (up_degrees c) c
    exact (h.rest_square le_rfl _).trans (rest_square_le_most (mem_sectors.1 hk).1)

/-- The checker bounds the largest eigenvalue of the defect. -/
theorem defectLe : DefectLe (seaOf c) (seaKick c) (up_most_excited c) :=
  ⟨h.isWeakKick,
    (Real.le_sqrt (norm_nonneg _) (h.rest_norm_nonneg 0)).1 <| opNorm_le_sqrt fun x => by
      --> ⊢ ‖(escape (seaOf c) (seaKick c)) x‖ ^ 2 ≤ up_rest_norm c 0 * ‖x‖ ^ 2
      simpa only [re_inner_sub_modeDefect, up_modes, sum_range_zero, sub_zero, re_inner_defect]
        using h.form_rest (Nat.zero_le _) x,
    h.checks.most_excited_le⟩

end IsProblem

end Jellium.TwoSided.Sea

end Jellium.Upper.TwoSided.Sea.Modes

section Jellium.Upper.TwoSided.Sea.Solution

/-!
# The solution for one dipole

What the numbers of `Solutions.py` mean: the modes of the kick, its transition density, a local
field that resembles it, its determinant, and the dressed holes at the ends of the dipole.

These are `IsProblem.resolves`, `IsProblem.normLe_transition`, `IsProblem.isLocal`, `IsProblem.det`
and `IsProblem.areDressed`. Dipole `a` has the two problems `2 * a + s`, and only the first needs
dressed holes.
-/

open MeasureTheory Finset Real Numerics Jellium.Kick Jellium.Math Jellium.Dipoles
open Complex (I)
open scoped Shortcuts ComplexConjugate ComplexInnerProductSpace

namespace Jellium.TwoSided.Sea

variable {kF : Fermi} {b b' : ℕ → ℕ → ℕ → Orbital} {a c s n v t : ℕ} {σ τ : ℝ}

/-- The dressed hole at the upper (`σ = 1`) or lower (`σ = -1`) end of a dipole. -/
noncomputable def dressedHole (b : ℕ → ℕ → ℕ → Orbital) (c : ℕ) (σ : ℝ) : Orbital :=
  seaVector b c (up_vectors c + 0) 0 + (σ * I) • seaVector b c (up_vectors c + 1) 0

/-- The part of the free hole at the end `σ` that lies in the basis. -/
noncomputable def holeInBasis (b : ℕ → ℕ → ℕ → Orbital) (c : ℕ) (σ : ℝ) : Orbital :=
  bar (seaVector b c (up_vectors c + 2) 0) + (σ * I) • bar (seaVector b c (up_vectors c + 3) 0)

/-- A bound on what the first `n` vectors leave of the squared amplitude, on the hole at `y`. -/
noncomputable def restDensity (b : ℕ → ℕ → ℕ → Orbital) (c n : ℕ) (y : Space) : ℝ :=
  up_gain c n / up_sea * (restForm b c n y).re + up_floor c

theorem inner_bar_fermiVec (v : Orbital) (x : Space) :
    ⟪bar v, fermiVec kF x⟫ = ⟪fermiVec kF x, v⟫ := by
  rw [inner_bar_comm, bar_fermiVec]

theorem inner_fermiVec_bar (v : Orbital) (x : Space) :
    ⟪fermiVec kF x, bar v⟫ = conj ⟪fermiVec kF x, v⟫ := by
  rw [← inner_bar_fermiVec v, inner_conj_symm]

theorem inner_bar_freeHole (v : Orbital) (y : Space) :
    ⟪bar v, freeHole kF y⟫ = ⟪freeHole kF y, v⟫ := by
  rw [freeHole, inner_smul_left, inner_smul_right, inner_bar_fermiVec, map_inv₀,
    Complex.conj_ofReal]

/-- The nearest multiple of a free hole, by a factor of modulus at most 1. -/
theorem isNear_of_inner {v : Orbital} {y : Space} {δ : ℝ} (hv : fermiProj kF v = v) (hδ : δ ≤ 1 / 4)
    (h : letI p := ‖⟪freeHole kF y, v⟫‖; letI ν := ‖freeHole kF y‖ ^ 2
         √(‖v‖ ^ 2 - (p ^ 2 - max (p - ν) 0 ^ 2) / ν) = δ) :
    IsNear kF v y δ := by
  refine ⟨hv, hδ, ?_⟩
  --> ⊢ ∃ α, ‖α‖ ≤ 1 ∧ ‖v - α • freeHole (↑kF) y‖ ≤ δ
  generalize freeHole kF y = w at h
  --> w : Orbital;  h : √(‖v‖ ^ 2 - (‖⟪w, v⟫‖ ^ 2 - max (‖⟪w, v⟫‖ - ‖w‖ ^ 2) 0 ^ 2) / ‖w‖ ^ 2) = δ
  --> ⊢ ∃ α, ‖α‖ ≤ 1 ∧ ‖v - α • w‖ ≤ δ
  obtain ⟨z, hz, e⟩ := Complex.exists_norm_eq_mul_self ⟪v, w⟫
  --> z : ℂ;  hz : ‖z‖ = 1;  e : ↑‖⟪v, w⟫‖ = z * ⟪v, w⟫
  rw [norm_inner_symm, ← sub_self ‖⟪v, w⟫‖, max_sub_sub_left] at h
  --> h : √(‖v‖ ^ 2 - (‖⟪v, w⟫‖ ^ 2 - (‖⟪v, w⟫‖ - min (‖w‖ ^ 2) ‖⟪v, w⟫‖) ^ 2) / ‖w‖ ^ 2) = δ
  set m := min (‖w‖ ^ 2) ‖⟪v, w⟫‖
  have size : ‖(m / ‖w‖ ^ 2 : ℝ) * z‖ = m / ‖w‖ ^ 2 := by
    rw [norm_mul, hz, mul_one, Complex.norm_of_nonneg (by positivity)]
  refine ⟨_, size.trans_le (div_le_one_of_le₀ (min_le_left ..) (sq_nonneg _)),
    h ▸ le_sqrt_of_sq_le (le_of_eq ?_)⟩
  --> ⊢ ‖v - (↑(m / ‖w‖ ^ 2) * z) • w‖ ^ 2 = ‖v‖ ^ 2 - (‖⟪v, w⟫‖ ^ 2 - (‖⟪v, w⟫‖ - m) ^ 2) / ‖w‖ ^ 2
  rw [norm_sub_sq (𝕜 := ℂ), norm_smul, size, inner_smul_right, mul_assoc, ← e, RCLike.re_to_complex,
    Complex.re_ofReal_mul, Complex.ofReal_re]
  --> ⊢ ‖v‖ ^ 2 - 2 * (m / ‖w‖ ^ 2 * ‖⟪v, w⟫‖) + (m / ‖w‖ ^ 2 * ‖w‖) ^ 2 = …
  obtain zero | ne := eq_or_ne ‖w‖ 0
  --> zero : ‖w‖ = 0
  · simp [zero]
  --> ne : ‖w‖ ≠ 0
  · field

theorem norm_freeHole_own (a : ℕ) (y : Space) :
    ‖freeHole (seaOf (2 * a)) y‖ ^ 2 = up_free_square a :=
  (norm_freeHole_sq y).trans (up_filling_eq _).symm

/-- `restForm` is the diagonal of what the modes leave of the stored defect. -/
theorem seaDiag_rest (hn : n ≤ up_vectors c) :
    seaDiag (seaOf c)
        (sectorOp b c (restMatrix c 0) - modeDefect (up_modes c n) (modeHole b c) (modeValue c)) =
      restForm b c n := funext fun x => by
  --> ⊢ seaDiag (seaOf c) (sectorOp b c (restMatrix c 0) - modeDefect (up_modes c n) (modeHole b c) (modeValue c)) x = restForm b c n x
  rw [seaDiag, sub_apply, inner_sub_right, restForm, neg_add']
  --> ⊢ ⟪fermiVec (↑(seaOf c)) x, (sectorOp b c (restMatrix c 0)) (fermiVec (↑(seaOf c)) x)⟫ - ⟪fermiVec (↑(seaOf c)) x, (modeDefect (up_modes c n) (modeHole b c) (modeValue c)) (fermiVec (↑(seaOf c)) x)⟫ = -matrixForm b c 1 (fun x1 x2 => (starRingEnd ℂ) x1 * x2) x - vectorForm b c n (up_excited c) (fun x1 x2 => (starRingEnd ℂ) x1 * x2) x
  refine congrArg₂ _ ?_ ((inner_onModes hn (up_excited c) bar ..).trans ?_) <;>
    simp only [inner_sectorOp, inner_bar_fermiVec, inner_fermiVec_bar, matrixForm, vectorForm,
      restMatrix, sum_range_zero, sub_zero, Complex.ofReal_neg, neg_mul, sum_neg_distrib]

theorem seaDiag_modeShift (hn : n ≤ up_vectors c) (x : Space) :
    seaDiag (seaOf c) (modeShift (up_modes c n) (modeHole b c) (modeValue c)) x =
      vectorForm b c n (up_mode_shift c) (· * ·) x :=
  (inner_onModes hn (up_mode_shift c) id ..).trans <| by
    --> ⊢ ∑ v ∈ range n, ∑ t ∈ range (up_copies (up_vector_order c v)), ↑(up_mode_shift c v) * (⟪fermiVec (↑(seaOf c)) x, id (seaVector b c v t)⟫ * ⟪bar (seaVector b c v t), fermiVec (↑(seaOf c)) x⟫) = vectorForm b c n (up_mode_shift c) (fun x1 x2 => x1 * x2) x
    simp only [inner_bar_fermiVec, vectorForm, id]

theorem sum_values (f : ℝ → ℝ) :
    ∑ j ∈ range (up_modes c (up_vectors c)), f (modeValue c j) =
      ∑ v ∈ range (up_vectors c), up_copies (up_vector_order c v) * f (up_eigenvalue c v) :=
  (sum_modes le_rfl fun v _ => f (up_eigenvalue c v)).trans (by simp)

theorem defect_moment_eq (p : ℕ) :
    up_defect_moment c p = modeMoment (up_mode_error c)
      (up_most_excited c) (up_rest_size c) (up_modes c (up_vectors c)) (modeValue c) p := by
  rw [modeMoment, sum_values fun l => ((1 - l ^ 2) / l ^ p) ^ 2]
  --> ⊢ up_defect_moment c p = (√(∑ v ∈ range (up_vectors c), ↑(up_copies (up_vector_order c v)) * ((1 - up_eigenvalue c v ^ 2) / up_eigenvalue c v ^ p) ^ 2) + 3.5 * up_mode_error c) ^ 2 + up_rest_size c ^ 2 / (1 - up_most_excited c) ^ p
  rfl

namespace IsProblem

section Problem

variable (h : IsProblem b c)
include h

theorem gain_nonneg (n : ℕ) : 0 ≤ up_gain c n :=
  add_nonneg zero_le_one (div_nonneg (h.rest_norm_nonneg n) h.defectLe.gap_pos.le)

theorem norm_rest_le (hn : n ≤ up_vectors c) :
    ‖amplitude (seaOf c) (seaKick c) * (1 - modeProj (up_modes c n) (modeHole b c))‖ ^ 2 ≤
      up_gain c n * up_rest_norm c n + 2 * up_mode_error c :=
  (h.areModes hn).norm_rest_le h.defectLe (h.rest_norm_nonneg n) (h.form_rest hn)

theorem norm_kick_sub_one (x : Space) : ‖seaKick c x - 1‖ ≤ up_sea_swing c := by
  obtain ⟨f, -, -, hx⟩ := h.angle
  --> f : Space → ℝ;  hx : ∀ (x : Space), seaKick c x = cis (f x) ∧ f (-x) = -f x ∧ |f x| ≤ up_sea_swing c
  exact (hx x).1 ▸ (norm_cis_sub_one_le _).trans (hx x).2.2

/-- The diagonal of the stored `T - 1`. -/
theorem seaDiag_kick (x : Space) :
    seaDiag (seaOf c) (sectorOp b c (kickMatrix c)) x = conj (matrixForm b c 0 (· * ·) x) := by
  simp only [seaDiag, inner_sectorOp, matrixForm, map_sum]
  congr! 4 with m _ t ht i _ j hj
  --> m : ℕ;  a✝¹ : m ∈ range (up_degrees c);  t : ℕ;  ht : t ∈ range (up_copies m);  i : ℕ
  --> a✝ : i ∈ range (up_sector c m);  j : ℕ;  hj : j ∈ range (up_sector c m)
  --> ⊢ ↑(kickMatrix c m i j) * (⟪fermiVec (↑(seaOf c)) x, bar (b m t i)⟫ * ⟪bar (b m t j), fermiVec (↑(seaOf c)) x⟫) = (starRingEnd ℂ) (↑(seaMatrix c 0 m i j) * (⟪fermiVec (↑(seaOf c)) x, b m t i⟫ * ⟪fermiVec (↑(seaOf c)) x, b m t j⟫))
  rw [inner_bar_fermiVec, map_mul, map_mul, ← inner_fermiVec_bar, ← inner_fermiVec_bar,
    h.bar_eq (mem_range.1 ht) (mem_range.1 hj), inner_smul_right, Complex.conj_ofReal, kickMatrix,
    Complex.ofReal_mul]
  --> ⊢ ↑(seaMatrix c 0 m i j) * ↑(parity m j) * (… * ⟪fermiVec (↑(seaOf c)) x, b m t j⟫) = ↑(seaMatrix c 0 m i j) * (⟪fermiVec (↑(seaOf c)) x, bar (b m t i)⟫ * (↑(parity m j) * ⟪fermiVec (↑(seaOf c)) x, b m t j⟫))
  ring

/-- The diagonal of a bounded operator is at most a multiple of the density. -/
theorem norm_matrixForm_le (x : Space) :
    ‖matrixForm b c 0 (· * ·) x‖ ≤ 2.3 * up_sea ∧
    ‖matrixForm b c 1 (conj · * ·) x‖ ≤ 2.3 * up_sea := by
  have M := h.isModel
  --> M : IsModel (seaOf c) (seaKick c) (sectorProj b c) (sectorOp b c (kickMatrix c)) (sectorOp b c (restMatrix c 0)) (up_leak c) (up_inner_error c) (up_dimension c 1 * up_element_error c)
  have diag {A B : Orbital →L[ℂ] Orbital} {a δ} (hA : ‖A‖ ≤ a) (hB : HSLe (A - B) δ)
      (le : a + δ ≤ 2.3) : ‖seaDiag (seaOf c) B x‖ ≤ 2.3 * up_sea := by
    grw [seaDiag, norm_inner_le_norm, B.le_opNorm, norm_le_insert A B, hA, hB.norm_le, le,
      mul_left_comm, ← sq, norm_fermiVec_sq, fermiKernel_zero_le, up_sea_eq]
  constructor
  --> ⊢ ‖matrixForm b c 0 (fun x1 x2 => x1 * x2) x‖ ≤ 2.3 * up_sea
  · rw [← Complex.norm_conj, ← h.seaDiag_kick]
    --> ⊢ ‖seaDiag (seaOf c) (sectorOp b c (kickMatrix c)) x‖ ≤ 2.3 * up_sea
    exact diag (norm_sub_le_of_le M.norm_toeplitz_le ContinuousLinearMap.norm_id_le) M.hsLe_toeplitz
      (by linarith [M.small])
  --> ⊢ ‖matrixForm b c 1 (fun x1 x2 => (starRingEnd ℂ) x1 * x2) x‖ ≤ 2.3 * up_sea
  · refine le_of_eq_of_le ?_ (diag h.defectLe.norm_defect_le M.hsLe_defect_one ?_)
    --> ⊢ … = ‖seaDiag (seaOf c) (sectorOp b c (restMatrix c 0)) x‖
    · rw [← h.sub_modeDefect (Nat.zero_le _), seaDiag_rest (Nat.zero_le _)]
      --> ⊢ ‖matrixForm b c 1 (fun x1 x2 => (starRingEnd ℂ) x1 * x2) x‖ = ‖restForm b c 0 x‖
      simp [restForm, vectorForm]
    --> ⊢ 0.3 + (1.42 * (1 * up_leak c) + (up_leak c ^ 2 + 8 * up_inner_error c)) ≤ 2.3
    · nlinarith only [M.small, M.first.1.nonneg, M.leak.nonneg]

/-- The error of the trace of the defect. -/
theorem trace_close :
    |hsNorm (escape (seaOf c) (seaKick c)) ^ 2 - up_defect_trace c| ≤ up_trace_error c := by
  refine h.isModel.abs_sub_trace_le (h.empty.leaks.hsLe_right.congr ?_) ?_
  --> ⊢ (toeplitz (↑(seaOf c)) (seaKick c) - 1) * (1 - degreeProj b 0) = toeplitz (↑(seaOf c)) (seaKick c) - 1
  · rw [degreeProj, blockProj, dyads, sum_eq_zero (by simp [slots]), sub_zero, mul_one]
  --> ⊢ TraceNear (sectorOp b c (restMatrix c 0)) (up_defect_trace c) 0
  · rw [up_defect_trace, ← sum_sectors, sectorOp]
    --> ⊢ TraceNear (blockOp (sectors c) (fun x => up_sector c x.fst) (fun k i => bar (b k.fst k.snd i)) fun k i j => ↑(restMatrix c 0 k.fst i j)) (∑ k ∈ sectors c, ∑ i ∈ range (up_sector c k.fst), -up_fix_value 1 (up_matrix 1 c k.fst i i)) 0
    convert h.areBlocks.traceNear_blockOp
    --> x✝¹ : (_ : ℕ) × ℕ;  a✝¹ : x✝¹ ∈ sectors c;  a✝ : x✝ ∈ range (up_sector c x✝¹.fst)
    --> ⊢ -up_fix_value 1 (up_matrix 1 c x✝¹.fst x✝ x✝) = (↑(restMatrix c 0 x✝¹.fst x✝ x✝)).re
    simp [restMatrix, seaMatrix]

/-- The determinant is positive, because the angle of the kick is odd and small. -/
theorem exists_log :
    ∃ L, seaDet (seaOf c) (seaKick c) = exp L ∧ |L - up_log_det c| ≤ up_log_error c := by
  obtain ⟨L, hL, close⟩ := (h.areModes le_rfl).exists_log h.defectLe h.trace_close h.hsLe_rest
  --> L : ℝ;  hL : ‖seaDet (↑(seaOf c)) (seaKick c)‖ = rexp L
  --> close : |L - (∑ j ∈ range (up_modes c (up_vectors c)), (log (modeValue c j ^ 2) + (1 - modeValue c j ^ 2)) - up_defect_trace c) / 2| ≤ (up_trace_error c + up_mode_error c * √↑(up_modes c (up_vectors c)) + 0.75 * (up_mode_error c + up_rest_size c) ^ 2) / 2
  obtain ⟨f, hf, lt, hx⟩ := h.angle
  --> f : Space → ℝ;  hf : Integrable f volume;  lt : up_sea_swing c < π / 2
  --> hx : ∀ (x : Space), seaKick c x = cis (f x) ∧ f (-x) = -f x ∧ |f x| ≤ up_sea_swing c
  rw [sum_values fun l => log (l ^ 2) + (1 - l ^ 2)] at close
  --> close : |L - (∑ v ∈ range (up_vectors c), ↑(up_copies (up_vector_order c v)) * (log (up_eigenvalue c v ^ 2) + (1 - up_eigenvalue c v ^ 2)) - up_defect_trace c) / 2| ≤ …
  refine ⟨L, ?_, close⟩
  --> ⊢ seaDet (↑(seaOf c)) (seaKick c) = ↑(rexp L)
  rw [← hL, funext fun x => (hx x).1]
  -- Inversion makes it real, and it doesn't vanish while we switch the angle on.
  --> ⊢ (seaDet ↑(seaOf c) fun x => cis (f x)) = ↑‖seaDet ↑(seaOf c) fun x => cis (f x)‖
  refine seaDet_cis_eq_norm (seaOf c) hf (a := 0)
    (fun x => by rw [zero_sub, (hx x).2.1]) fun t ht =>
      (sq_lt_one_iff₀ (norm_nonneg _)).1 (isWeakKick_cis (hf.const_mul t) (fun x => ?_) lt).2
  --> t : ℝ;  ht : t ∈ Set.Icc 0 1;  x : Space  ⊢ |t * f x| ≤ up_sea_swing c
  grw [abs_mul, abs_of_nonneg ht.1, ht.2, one_mul, (hx x).2.2]

end Problem

/-- The determinants of the two seas, with the damping by the meter. -/
theorem det (h₀ : IsProblem b (2 * a)) (h₁ : IsProblem b' (2 * a + 1)) :
    ‖exp (-noise (series 2).eval (upright (up_dipole_length a))
          (upright (up_dipole_length a)) / 2) *
        (seaDet (seaOf (2 * a)) (seaKick (2 * a)) * seaDet (seasOf a 1) (seaKick (2 * a + 1))) -
      up_det a‖ ≤ up_det_error a := by
  obtain ⟨K, hK, closeK⟩ := h₀.exists_log
  --> K : ℝ;  hK : seaDet (↑(seaOf (2 * a))) (seaKick (2 * a)) = ↑(rexp K)
  --> closeK : |K - up_log_det (2 * a)| ≤ up_log_error (2 * a)
  obtain ⟨L, hL, closeL⟩ := h₁.exists_log
  --> L : ℝ;  hL : seaDet (↑(seaOf (2 * a + 1))) (seaKick (2 * a + 1)) = ↑(rexp L)
  --> closeL : |L - up_log_det (2 * a + 1)| ≤ up_log_error (2 * a + 1)
  have pair (x y) : (series 2).eval (onAxis x - onAxis y) = up_series 2 ((x - y) ^ 2) := by
    rw [← (up_series_eq ..).1, norm_sub_onAxis_sq, norm_onAxis, sq_abs]
    --> ⊢ up_series 2 (x ^ 2 - 2 * y * (onAxis x).ofLp 2 + y ^ 2) = up_series 2 ((x - y) ^ 2)
    exact congrArg _ (by simp [onAxis]; /-> ⊢ x ^ 2 - 2 * y * x + y ^ 2 = (x - y) ^ 2 -/ ring)
  have key {x y ε : ℝ} (h : |x - y| ≤ ε) : |exp x - exp y| ≤ exp y * (exp ε - 1) := by
    rw [← add_sub_cancel y x, exp_add, ← mul_sub_one, abs_mul, abs_exp]
    --> ⊢ rexp y * |rexp (x - y) - 1| ≤ rexp y * (rexp ε - 1)
    refine mul_le_mul_of_nonneg_left (abs_le.2 ⟨?_, by grw [← h, ← le_abs_self]⟩) (exp_nonneg _)
    --> ⊢ -(rexp ε - 1) ≤ rexp (x - y) - 1
    linarith [add_one_le_exp ε, add_one_le_exp (x - y), abs_le.1 h]
  rw [hK, hL]
  --> ⊢ ‖… * (↑(rexp K) * ↑(rexp L)) - ↑(up_det a)‖ ≤ up_det_error a
  norm_cast
  --> ⊢ ‖rexp … * (rexp K * rexp L) - up_det a‖ ≤ up_det_error a
  rw [← exp_add, ← exp_add]
  --> ⊢ ‖rexp (… / 2 + (K + L)) - up_det a‖ ≤ up_det_error a
  refine key (le_of_eq_of_le (congrArg _ ?_) ((abs_add_le ..).trans (add_le_add closeK closeL)))
  --> ⊢ … + (K + L) - (up_series 2 (up_dipole_length a ^ 2) - up_series 2 0 + (up_log_det (2 * a) + up_log_det (2 * a + 1))) = K - up_log_det (2 * a) + (L - up_log_det (2 * a + 1))
  simp only [noise, upright, pair]
  --> ⊢ -(up_series 2 ((up_dipole_length a / 2 - up_dipole_length a / 2) ^ 2) - up_series 2 ((up_dipole_length a / 2 - -up_dipole_length a / 2) ^ 2) - up_series 2 ((-up_dipole_length a / 2 - up_dipole_length a / 2) ^ 2) + up_series 2 ((-up_dipole_length a / 2 - -up_dipole_length a / 2) ^ 2)) / 2 + (K + L) - … = …
  ring_nf

section Shell

variable (h : IsProblem b (2 * a + s))
include h

/-- The vectors are approximate singular vectors of the amplitude. -/
theorem resolves (hn : n ≤ up_vectors (2 * a + s)) :
    letI c := 2 * a + s
    Resolves (seasOf a s) (seaKick c) (modeHole b c) (up_value a s) (up_strength a s)
      (up_rank a s n) (restDensity b c n) (up_tail_norm a s n) (up_leakage a s) := by
  refine (h.areModes hn).resolves h.defectLe (fun y => ?_) (by linarith [h.norm_rest_le hn])
  --> y : Space
  --> ⊢ ‖(amplitude (↑(seaOf (2 * a + s))) (seaKick (2 * a + s)) * (1 - modeProj (up_modes (2 * a + s) n) (modeHole b (2 * a + s)))) (freeHole (↑(seaOf (2 * a + s))) y)‖ ^ 2 + 7 * up_mode_error (2 * a + s) ≤ restDensity b (2 * a + s) n y
  rw [restDensity, ← seaDiag_rest hn, up_sea_eq]
  --> ⊢ … ≤ up_gain (2 * a + s) n / fermiKernel 1 0 * (seaDiag (seaOf (2 * a + s)) (sectorOp b (2 * a + s) (restMatrix (2 * a + s) 0) - modeDefect (up_modes (2 * a + s) n) (modeHole b (2 * a + s)) (modeValue (2 * a + s))) y).re + up_floor (2 * a + s)
  exact (h.areModes hn).norm_rest_freeHole_le h.defectLe (h.rest_norm_nonneg n) (h.form_rest hn)
    (add_le_add_left (rest_top_mono (Nat.sub_le ..)) _) h.hsLe_defect y

/-- The `L²` error of the transition density. -/
theorem normLe_transition :
    NormLe volume (fun x =>
        transitionDensity (seasOf a s) (seaKick (2 * a + s)) x - transitionForm b (2 * a + s) x)
      (up_transition_error a s) := by
  rw [up_transition_error, up_sea_eq]
  --> ⊢ NormLe volume … ((up_tail_norm a s (up_vectors (2 * a + s)) * up_rest_size (2 * a + s) + 7 * up_mode_error (2 * a + s) + 2 * up_first_order (2 * a + s) + up_defect_error (2 * a + s)) * √(fermiKernel 1 0))
  have M := h.areModes le_rfl
  --> M : AreModes (seaOf (2 * a + s)) (seaKick (2 * a + s)) (up_mode_error (2 * a + s)) (up_modes (2 * a + s) (up_vectors (2 * a + s))) (modeHole b (2 * a + s)) (modeValue (2 * a + s))
  refine (M.normLe_transition h.defectLe
    (le_sqrt_of_sq_le (by linarith [h.norm_rest_le le_rfl, M.nonneg])) h.hsLe_rest
    h.isModel.hsLe_toeplitz h.hsLe_defect).congr fun x => ?_
  --> x : Space  ⊢ (long)
  rw [seaDiag_rest le_rfl, seaDiag_modeShift le_rfl, seaDiag, inner_star_apply, ← inner_conj_symm,
    ← seaDiag, h.seaDiag_kick, Complex.conj_conj, transitionForm, seaDensity_eq]

/-- The checker bounds the squared Hilbert–Schmidt norm of the amplitude. -/
theorem pairs : hsNorm (amplitude (seasOf a s) (seaKick (2 * a + s))) ^ 2 ≤ up_pairs a s :=
  ((h.areModes le_rfl).hsNorm_amplitude_le h.defectLe h.hsLe_rest).trans
    (add_le_add (sub_le_iff_le_add'.1 (le_of_abs_le h.trace_close)) (defect_moment_eq 1).ge)

theorem hsLe_pairs : HSLe (amplitude (seasOf a s) (seaKick (2 * a + s))) √(up_pairs a s) :=
  ((h.isKick.isHS (seasOf a s)).mul_right _).hsLe_sqrt h.pairs

/-- The error of replacing the amplitude by that of a local field. -/
theorem isLocal {n w : ℝ} (hn : NormLe volume (localField (2 * a + s)) n)
    (hw : w ≤ (∫ x, conj (localField (2 * a + s) x) * densityForm b (2 * a + s) x).re) :
    IsLocal (seasOf a s) (seaKick (2 * a + s)) (localField (2 * a + s)) (densityForm b (2 * a + s))
      (up_amplitude a s) (up_square a s) √(up_pairs a s - 2 * (w - n * up_density_error a s)) n
      (up_density_error a s) := by
  obtain ⟨L, hL⟩ : ∃ L : ℂ →L[ℝ] ℂ, mix (up_field_weight (2 * a + s)) = L :=
    ⟨(_ : ℂ) • .id ℝ ℂ + (_ : ℂ) • Complex.conjCLE.toContinuousLinearMap, rfl⟩
  unfold localField at *
  --> hn : NormLe volume (fun x => mix (up_field_weight (2 * a + s)) (seaKick (2 * a + s) x - 1)) n
  --> hw : w ≤ (∫ (x : Space), (starRingEnd ℂ) (mix (up_field_weight (2 * a + s)) (seaKick (2 * a + s) x - 1)) * densityForm b (2 * a + s) x).re
  --> ⊢ IsLocal (seasOf a s) (seaKick (2 * a + s)) (fun x => mix (up_field_weight (2 * a + s)) (seaKick (2 * a + s) x - 1)) (densityForm b (2 * a + s)) (up_amplitude a s) (up_square a s) … n (up_density_error a s)
  rw [hL] at hn hw ⊢
  --> hw : w ≤ (∫ (x : Space), (starRingEnd ℂ) (L (seaKick (2 * a + s) x - 1)) * densityForm b (2 * a + s) x).re
  --> hn : NormLe volume (fun x => L (seaKick (2 * a + s) x - 1)) n
  --> ⊢ IsLocal (seasOf a s) (seaKick (2 * a + s)) (fun x => L (seaKick (2 * a + s) x - 1)) (densityForm b (2 * a + s)) (up_amplitude a s) (up_square a s) … n (up_density_error a s)
  rw [up_square, defect_moment_eq]
  --> ⊢ IsLocal (seasOf a s) (seaKick (2 * a + s)) … (densityForm b (2 * a + s)) (up_amplitude a s) (√(modeMoment (up_mode_error (2 * a + s)) (up_most_excited (2 * a + s)) (up_rest_size (2 * a + s)) (up_modes (2 * a + s) (up_vectors (2 * a + s))) (modeValue (2 * a + s)) 2)) … n (up_density_error a s)
  exact h.defectLe.isLocal
    (L.opNorm_le_bound (le_max_of_le_left (abs_nonneg _)) fun z => hL ▸ norm_mix_le _ le_rfl)
    h.isModel.hsLe_toeplitz
    ((h.areModes le_rfl).hsLe_square h.defectLe h.hsLe_rest) h.pairs h.normLe_transition
    (fun x => by rw [h.seaDiag_kick, densityForm, localField, hL, seaDensity_eq]) hn hw
    (by rw [up_density_error, up_sea_eq, up_first_order])

end Shell

/-! ### The dressed holes -/

variable (h : IsProblem b (2 * a))
include h

/-- The value of a vector at an end of the dipole. -/
theorem freeHole_vector (hτ : τ = 1 ∨ τ = -1) (ht : t < up_copies (up_vector_order (2 * a) v)) :
    ⟪freeHole (seaOf (2 * a)) (onAxis (τ * up_offset (2 * a))), seaVector b (2 * a) v t⟫ =
      up_end_dot a v 0 + τ * I * up_end_dot a v 1 := by
  rw [seaVector, inner_sum, up_vector_size, up_end_dot, up_end_dot,
    sum_congr rfl fun i hi => by rw [inner_smul_right, h.inner_probe hτ ht (mem_range.1 hi)]]
  split_ifs with e
  --> e : up_vector_order (2 * a) v = 0
  --> ⊢ ∑ x ∈ range (up_sector (2 * a) (up_vector_order (2 * a) v)), ↑(up_vector (2 * a) v x) * (↑(up_free_hole (2 * a) 0 x) + ↑τ * I * ↑(up_free_hole (2 * a) 1 x)) = ↑(∑ i ∈ range (up_sector (2 * a) 0), up_vector (2 * a) v i * up_free_hole (2 * a) 0 i) + ↑τ * I * ↑(∑ i ∈ range (up_sector (2 * a) 0), up_vector (2 * a) v i * up_free_hole (2 * a) 1 i)
  · push_cast [e, mul_sum, ← sum_add_distrib]
    --> ⊢ ∑ x ∈ range (up_sector (2 * a) 0), … = ∑ x ∈ range (up_sector (2 * a) 0), (↑(up_vector (2 * a) v x) * ↑(up_free_hole (2 * a) 0 x) + ↑τ * I * (↑(up_vector (2 * a) v x) * ↑(up_free_hole (2 * a) 1 x)))
    exact sum_congr rfl fun i _ => by ring
  --> e : ¬up_vector_order (2 * a) v = 0
  --> ⊢ ∑ x ∈ range (up_sector (2 * a) (up_vector_order (2 * a) v)), ↑(up_vector (2 * a) v x) * 0 = ↑0 + ↑τ * I * ↑0
  · simp

theorem hole_dressed (σ : ℝ) :
    fermiProj (seaOf (2 * a)) (dressedHole b (2 * a) σ) = dressedHole b (2 * a) σ := by
  simp only [dressedHole, map_add, map_smul, h.hole_vector]

/-- The overlap of the free hole at the end `τ` with the dressed hole at the end `σ`. -/
theorem inner_dressed (hτ : τ = 1 ∨ τ = -1) (σ : ℝ) :
    ⟪freeHole (seaOf (2 * a)) (onAxis (τ * up_offset (2 * a))), dressedHole b (2 * a) σ⟫ =
      ⟨up_probe_dot a 0 0 - σ * τ * up_probe_dot a 1 1,
        τ * up_probe_dot a 0 1 + σ * up_probe_dot a 1 0⟩ := by
  simp only [dressedHole, inner_add_right, inner_smul_right, h.freeHole_vector hτ (Nat.succ_pos _)]
  --> ⊢ ↑(up_end_dot a (up_vectors (2 * a) + 0) 0) + ↑τ * I * ↑(up_end_dot a (up_vectors (2 * a) + 0) 1) + ↑σ * I * (↑(up_end_dot a (up_vectors (2 * a) + 1) 0) + ↑τ * I * ↑(up_end_dot a (up_vectors (2 * a) + 1) 1)) = …
  simp [Complex.ext_iff, mul_assoc, sub_eq_add_neg, up_probe_dot]

variable (hσ : σ = 1 ∨ σ = -1)
include hσ

omit h in
theorem norm_parts_sq (x y : ℝ) : ‖x + σ * I * y‖ ^ 2 = x ^ 2 + y ^ 2 := by
  rw [Complex.sq_norm, Complex.normSq_apply]
  --> ⊢ (↑x + ↑σ * I * ↑y).re * (↑x + ↑σ * I * ↑y).re + (↑x + ↑σ * I * ↑y).im * (↑x + ↑σ * I * ↑y).im = x ^ 2 + y ^ 2
  obtain rfl | rfl := hσ <;> simp [sq]

/-- The norm of a dressed hole. -/
theorem norm_dressed_sq : ‖dressedHole b (2 * a) σ‖ ^ 2 = up_probe_square a := by
  simp only [dressedHole, seaVector, up_probe_square, up_vector_square, up_vector_size,
    sum_range_succ, sum_range_zero, zero_add, h.order_extra (n := 0), h.order_extra (n := 1),
    smul_sum, smul_smul, ← sum_add_distrib, ← add_smul, up_sector,
    (h.block (Nat.succ_pos _)).norm_sum_sq, norm_parts_sq hσ]

/-- A dressed hole is within its *dressing* of a multiple of the free one. -/
theorem isNear (hδ : up_dressing a ≤ 1 / 4) :
    IsNear (seaOf (2 * a)) (dressedHole b (2 * a) σ)
      (onAxis (σ * up_offset (2 * a))) (up_dressing a) := by
  refine isNear_of_inner (h.hole_dressed σ) hδ ?_
  --> ⊢ √(‖dressedHole b (2 * a) σ‖ ^ 2 - (‖⟪freeHole (↑(seaOf (2 * a))) (onAxis (σ * up_offset (2 * a))), dressedHole b (2 * a) σ⟫‖ ^ 2 - max (‖⟪freeHole (↑(seaOf (2 * a))) (onAxis (σ * up_offset (2 * a))), dressedHole b (2 * a) σ⟫‖ - ‖freeHole (↑(seaOf (2 * a))) (onAxis (σ * up_offset (2 * a)))‖ ^ 2) 0 ^ 2) / ‖freeHole (↑(seaOf (2 * a))) (onAxis (σ * up_offset (2 * a)))‖ ^ 2) = up_dressing a
  simp only [h.norm_dressed_sq hσ, h.inner_dressed hσ, Complex.norm_eq_sqrt_sq_add_sq, ← mul_add,
    mul_pow, ← sq, sq_eq_one_iff.2 hσ, one_mul, up_dressing, norm_freeHole_own]

/-- We know the norm of the free hole, so its coefficients tell us exactly how much of it the basis
misses. -/
theorem norm_free_sub :
    letI c := 2 * a
    ‖holeInBasis b c σ - freeHole (seaOf (2 * a)) (onAxis (σ * up_offset c))‖ =
      √(up_free_square a - ∑ z ∈ range 2, up_vector_square c (up_vectors c + (z + 2))) := by
  have rest := (h.block (m := 0) (Nat.succ_pos _)).bar.norm_sub_sq
    (freeHole (seaOf (2 * a)) (onAxis (σ * up_offset (2 * a))))
  simp +contextual only [dyads_apply, inner_bar_freeHole,
    fun i hi => h.inner_probe (m := 0) (i := i) hσ (Nat.succ_pos _) (mem_range.1 hi), ite_true,
    norm_parts_sq hσ, norm_freeHole_own, sum_add_distrib, add_smul, mul_smul (σ * I),
    ← smul_sum] at rest
  have e (c) : up_vector c (up_vectors c + 2) = up_free_hole c 0 ∧
      up_vector c (up_vectors c + 3) = up_free_hole c 1 := by simp [funext_iff, up_vector]
  simp only [holeInBasis, bar_vector, sectorVec, up_vector_square, up_vector_size, sum_range_succ,
    sum_range_zero, zero_add, h.order_extra (n := 2), h.order_extra (n := 3), e, up_sector]
  --> ⊢ ‖∑ x ∈ range (up_labels (up_degrees (2 * a) - 0)), ↑(up_free_hole (2 * a) 0 x) • bar (b 0 0 x) + (↑σ * I) • ∑ x ∈ range (up_labels (up_degrees (2 * a) - 0)), ↑(up_free_hole (2 * a) 1 x) • bar (b 0 0 x) - …‖ = √(up_free_square a - (∑ x ∈ range (up_labels (up_degrees (2 * a) - 0)), up_free_hole (2 * a) 0 x ^ 2 + ∑ x ∈ range (up_labels (up_degrees (2 * a) - 0)), up_free_hole (2 * a) 1 x ^ 2))
  rw [← rest, sqrt_sq (norm_nonneg _), norm_sub_rev]

/-- The kick turns the dressed hole into the free one, up to the error of the vectors. -/
theorem norm_sub_free :
    letI c := 2 * a
    ‖toeplitz (seaOf (2 * a)) (seaKick c) (dressedHole b c σ) - holeInBasis b c σ‖ ≤
      up_mode_error c * (2 + √(up_probe_square a)) := by
  have leak := ContinuousLinearMap.le_of_opNorm_le_of_le _
    (h.outer.leaks.hsLe_left.norm_le.trans
      (show _ ≤ up_mode_error (2 * a) from le_add_of_nonneg_left (sqrt_nonneg _)))
    (le_sqrt_of_sq_le (h.norm_dressed_sq hσ).le)
  --> leak : ‖((1 - degreeProj b (up_outer (2 * a))) * (toeplitz (↑(seaOf (2 * a))) (seaKick (2 * a)) - 1)) (dressedHole b (2 * a) σ)‖ ≤ up_mode_error (2 * a) * √(up_probe_square a)
  have miss {z} (hz : z < 2) := h.norm_vectorMiss_le (Nat.add_lt_add_left hz _)
  --> miss : ∀ {z : ℕ}, z < 2 → ‖vectorMiss b (2 * a) (up_vectors (2 * a) + z) 0‖ ≤ up_mode_error (2 * a)
  have unit (v : Orbital) : ‖(σ * I) • v‖ = ‖v‖ := by obtain rfl | rfl := hσ <;> simp [norm_smul]
  refine le_of_eq_of_le (congrArg norm ?_)
    ((norm_add_le_of_le (norm_add_le_of_le (miss two_pos) ((unit _).trans_le (miss one_lt_two)))
      leak).trans_eq (by ring))
  --> ⊢ … = vectorMiss b (2 * a) (up_vectors (2 * a) + 0) 0 + (↑σ * I) • vectorMiss b (2 * a) (up_vectors (2 * a) + 1) 0 + ((1 - degreeProj b (up_outer (2 * a))) * (toeplitz (↑(seaOf (2 * a))) (seaKick (2 * a)) - 1)) (dressedHole b (2 * a) σ)
  simp only [dressedHole, holeInBasis, ContinuousLinearMap.map_add, ContinuousLinearMap.map_smul]
  rw [add_sub_add_comm, add_add_add_comm, ← smul_sub, ← smul_add]
  simp (disch := omega) only [h.miss_eq (Nat.succ_pos _), ite_eq_right, bar_vector,
    h.checks.extra_order, Nat.add_assoc]

/-- One number bounds both the residual of a dressed hole and the error of the dipole's own
entry. -/
theorem le_probe_error :
    letI c := 2 * a; letI e := holeInBasis b c σ
    max √(up_probe_square a) 1 * (‖toeplitz (seaOf (2 * a)) (seaKick c) (dressedHole b c σ) - e‖ +
          ‖e - freeHole (seaOf (2 * a)) (onAxis (σ * up_offset c))‖) +
        |up_probe_dot a 1 0 - up_probe_dot a 0 1| ≤
      up_probe_error a := by
  grw [h.norm_sub_free hσ, h.norm_free_sub hσ, up_probe_error]

/-- The residual of the equation for a dressed hole. -/
theorem norm_solve :
    letI c := 2 * a; letI e := freeHole (seaOf (2 * a)) (onAxis (σ * up_offset c))
    ‖toeplitz (seaOf (2 * a)) (seaKick c) (dressedHole b c σ) - e‖ ≤ up_probe_error a := by
  grw [← h.le_probe_error hσ, ← abs_nonneg, ← le_max_right, one_mul, add_zero]
  --> ⊢ … ≤ ‖(toeplitz (↑(seaOf (2 * a))) (seaKick (2 * a))) (dressedHole b (2 * a) σ) - holeInBasis b (2 * a) σ‖ + ‖holeInBasis b (2 * a) σ - freeHole (↑(seaOf (2 * a))) (onAxis (σ * up_offset (2 * a)))‖
  exact norm_sub_le_norm_sub_add_norm_sub ..

omit hσ

/-- The two stored vectors give the dressed holes at both ends. -/
theorem areDressed (hδ : up_dressing a ≤ 1 / 4) :
    letI v z := seaVector b (2 * a) (up_vectors (2 * a) + z) 0
    AreDressed (seaOf (2 * a)) (seaKick (2 * a)) (upright (up_dipole_length a)) (v 0 + I • v 1)
      (v 0 - I • v 1) (up_entry a) (up_dressing a) (up_probe_error a) := by
  suffices AreDressed (seaOf (2 * a)) (seaKick (2 * a))
      (onAxis (1 * up_offset (2 * a)), onAxis (-1 * up_offset (2 * a))) (dressedHole b (2 * a) 1)
      (dressedHole b (2 * a) (-1)) (up_entry a) (up_dressing a) (up_probe_error a) by
    --> this : AreDressed (seaOf (2 * a)) (seaKick (2 * a)) (onAxis (1 * up_offset (2 * a)), onAxis (-1 * up_offset (2 * a))) (dressedHole b (2 * a) 1) (dressedHole b (2 * a) (-1)) (up_entry a) (up_dressing a) (up_probe_error a)
    simpa [dressedHole, up_offset, upright, neg_div, sub_eq_add_neg] using this
  refine ⟨⟨h.isNear (.inl rfl) hδ, h.isNear (.inr rfl) hδ⟩,
    ⟨h.norm_solve (.inl rfl), h.norm_solve (.inr rfl)⟩, ?_⟩
  --> ⊢ ‖pairing (dressedHole b (2 * a) 1) ((mulOp (seaKick (2 * a))) (dressedHole b (2 * a) (-1))) - ↑(up_entry a)‖ ≤ up_probe_error a
  grw [← h.le_probe_error (.inr rfl), ← norm_sub_le_norm_sub_add_norm_sub,
    ← norm_pairing_le
      (le_max_of_le_left (le_sqrt_of_sq_le (h.norm_dressed_sq (.inl rfl)).le)) le_rfl]
  --> ⊢ … ≤ ‖pairing (dressedHole b (2 * a) 1) ((toeplitz (↑(seaOf (2 * a))) (seaKick (2 * a))) (dressedHole b (2 * a) (-1)) - freeHole (↑(seaOf (2 * a))) (onAxis (-1 * up_offset (2 * a))))‖ + |up_probe_dot a 1 0 - up_probe_dot a 0 1|
  rw [pairing_sub, toeplitz_hole (h.hole_dressed _), ← pairing_fermiProj, h.hole_dressed,
    pairing_eq_inner _ (freeHole (seaOf (2 * a)) _), inner_bar_freeHole, h.inner_dressed (.inr rfl)]
  --> ⊢ … ≤ ‖pairing (dressedHole b (2 * a) 1) ((mulOp (seaKick (2 * a))) (dressedHole b (2 * a) (-1))) - { re := up_probe_dot a 0 0 - 1 * -1 * up_probe_dot a 1 1, im := -1 * up_probe_dot a 0 1 + 1 * up_probe_dot a 1 0 }‖ + …
  refine (norm_sub_le_norm_sub_add_norm_sub ..).trans (add_le_add le_rfl ?_)
  --> ⊢ ‖… - ↑(up_entry a)‖ ≤ …
  simp [Complex.norm_eq_sqrt_sq_add_sq, up_entry, sqrt_sq_eq_abs, neg_add_eq_sub]

end IsProblem

end Jellium.TwoSided.Sea

end Jellium.Upper.TwoSided.Sea.Solution

section Jellium.Upper.TwoSided.Sea.Diagonals

/-!
# Vectors and forms on the grids

A form is the diagonal of a stored matrix, together with some of its eigenvectors. Like a vector, it
is summed over the angular functions first, since these don't depend on the radius. Both are entire,
so their growth follows from their size at real points, however many terms they have.

This file reads `Forms.py`. Its results are `OnGrid.isProfile_soft` and `OnGrid.isProfile_form` for
the growth, and `OnGrid.isWord_hole` and `OnGrid.isWord_form` for the values.
-/

open MeasureTheory Real Finset Metric Numerics Jellium.Math Jellium.Kick
open Complex (I)
open scoped Shortcuts ComplexConjugate

namespace Jellium.TwoSided.Sea

/-- The profile of vector `v`. -/
noncomputable def vectorProfile (c v : ℕ) (r θ : ℝ) : ℂ :=
  ∑ i ∈ range (up_vector_size c v),
    up_vector c v i * basisProfile (seaOf c) (up_vector_order c v) i r θ

/-- The factor of the radial function `n` in vector `v`. -/
noncomputable def vectorSlice (c v n : ℕ) (θ : ℝ) : ℝ :=
  letI m := up_vector_order c v
  ∑ p ∈ range ((n + 2 - m) / 2), up_vector c v (up_labels (n - m) + p) * meridian m (n - 2 * p) θ

/-- The product in form `which`. That of form 0 is bilinear, and that of form 1 is Hermitian. -/
noncomputable def formMul (which : ℕ) (z w : ℂ) : ℂ := mix (fun p => (-1) ^ (which * p)) z * w

/-- The diagonal of a stored matrix. -/
noncomputable def matrixProfile (c which : ℕ) (r θ : ℝ) : ℂ :=
  ∑ m ∈ range (up_degrees c), (up_copies m : ℝ) *
    ∑ i ∈ range (up_sector c m), ∑ j ∈ range (up_sector c m), seaMatrix c which m i j *
      formMul which (basisProfile (seaOf c) m i r θ) (basisProfile (seaOf c) m j r θ)

/-- The factor of the radial functions `n` and `o` in the diagonal of a stored matrix. -/
noncomputable def matrixSlice (c which n o : ℕ) (θ : ℝ) : ℝ :=
  ∑ m ∈ range (up_degrees c),
    up_copies m * ∑ p ∈ range ((n + 2 - m) / 2), ∑ q ∈ range ((o + 2 - m) / 2),
      seaMatrix c which m (up_labels (n - m) + p) (up_labels (o - m) + q) *
        (meridian m (n - 2 * p) θ * meridian m (o - 2 * q) θ)

/-- A form with `N` vectors. -/
noncomputable def formProfile (c which N : ℕ) (r θ : ℝ) : ℂ := matrixProfile c which r θ +
  ∑ v ∈ range N, up_share c which v * formMul which (vectorProfile c v r θ) (vectorProfile c v r θ)

/-- The factor of the radial functions `n` and `o` in a form with `N` vectors. -/
noncomputable def formSlice (c which N n o : ℕ) (θ : ℝ) : ℝ :=
  matrixSlice c which n o θ +
    ∑ v ∈ range N, up_share c which v * (vectorSlice c v n θ * vectorSlice c v o θ)

/-- The value of a profile at a node of the grid that a problem has for a kind. -/
noncomputable abbrev atFan (c kind : ℕ) (f : ℝ → ℝ → ℂ) (i b : ℕ) : ℂ :=
  f (up_ball_radius (2 * kind) i) (fanAngle (up_fan c (kind % 2)) b)

/-- The assertions of `Vectors.py` and `Forms.py`. -/
structure FormChecks : Prop where
  vectors : ∀ c < up_problems, VectorChecks c
  forms : (∀ q < up_rack_size 2, up_inside (up_pair_word q) = 1) ∧
    (∀ q < up_rack_size 3, up_inside (up_folded_word q) = 1) ∧
    (∀ q < up_rack_size 8, up_inside (up_slice_word q) = 1) ∧
    (∀ sea < up_seas, ∀ kind < up_kinds, ∀ i < up_half_size (2 * kind), ∑ n ∈ range (up_most 7),
      (|2 * up_zernike sea kind i n| * up_slice_error n + up_ulp + 3 * up_ulp) ≤ 500 * up_ulp) ∧
    ∀ c < up_problems,
      up_degrees c ≤ up_most 7 ∧ (∀ v < up_vectors c + 6, up_vector_square c v ≤ 2) ∧
      ∀ which < 2, (∀ v < up_vectors c, up_inside (up_share_word c which v) = 1) ∧
        ∀ p < 2 - which, ∀ k < up_sector c p, ∀ b < up_fan_size (up_fan c 1),
          up_inside (up_block_word c which p k b) = 1

variable {c kind which L N m n o p t v i k b f : ℕ}

theorem up_matrix_mass_eq (c which : ℕ) :
    up_matrix_mass c which =
      ∑ m ∈ range (up_degrees c), up_copies m *
        ∑ i ∈ range (up_sector c m), ∑ j ∈ range (up_sector c m), |seaMatrix c which m i j| := by
  simp only [up_matrix_mass, Nat.cast_sum, sum_mul, up_modulus_mul, seaMatrix]

theorem up_sea_le : up_sea ≤ 0.017 := by grw [up_sea, ← pi_gt_d2]; /-> ⊢ 1 / (6 * 3.14 ^ 2) ≤ 17e-3 -/ norm_num

theorem formMul_eq : formMul 0 = (· * ·) ∧ formMul 1 = (conj · * ·) := by
  simp [funext_iff, formMul, mix]

theorem formMul_real (z w : ℂ) (x y : ℝ) :
    formMul which (z * x) (w * y) = formMul which z w * (x * y : ℝ) := by
  simp only [formMul, mix, map_mul, Complex.conj_ofReal, Complex.ofReal_mul]; /-> ⊢ (↑(((-1) ^ (which * 0) + (-1) ^ (which * 1)) / 2) * (z * ↑x) + ↑(((-1) ^ (which * 0) - (-1) ^ (which * 1)) / 2) * ((starRingEnd ℂ) z * ↑x)) * (w * ↑y) = (↑(((-1) ^ (which * 0) + (-1) ^ (which * 1)) / 2) * z + ↑(((-1) ^ (which * 0) - (-1) ^ (which * 1)) / 2) * (starRingEnd ℂ) z) * w * (↑x * ↑y) -/ ring

/-- The cosine and the sine together give a function that is symmetric about the axis. -/
theorem sum_formMul_revolve (m : ℕ) (f g : ℝ → ℝ → ℂ) (x : Space) :
    ∑ t ∈ range (up_copies m), formMul which (revolve m t f x) (revolve m t g x) =
      (up_copies m : ℝ) * formMul which (axial f x) (axial g x) := by
  simp only [revolve, formMul_real, ← mul_sum, ← Complex.ofReal_sum, ← sq, sum_azimuth_sq]
  --> ⊢ … * ↑↑(up_copies m) = ↑↑(up_copies m) * formMul which (axial f x) (axial g x)
  exact mul_comm ..

theorem sum_square_eq_triangle (F : ℕ → ℕ → ℝ) (L : ℕ) :
    ∑ n ∈ range L, ∑ o ∈ range L, F n o =
      ∑ n ∈ range L, ∑ o ∈ range (n + 1), (if o < n then 2 else 1 : ℕ) * ((F n o + F o n) / 2) := by
  induction L with
  --> ⊢ ∑ n ∈ range 0, ∑ o ∈ range 0, F n o = ∑ n ∈ range 0, …
  | zero => rfl
  | succ L ih =>
    --> ih : ∑ n ∈ range L, ∑ o ∈ range L, F n o = ∑ n ∈ range L, ∑ o ∈ range (n + 1), ↑(if o < n then 2 else 1) * ((F n o + F o n) / 2)
    --> ⊢ ∑ n ∈ range (L + 1), ∑ o ∈ range (L + 1), F n o = ∑ n ∈ range (L + 1), …
    conv_rhs => rw [sum_range_succ, ← ih]
    --> ⊢ … = ∑ n ∈ range L, ∑ o ∈ range L, F n o + ∑ o ∈ range (L + 1), ↑(if o < L then 2 else 1) * ((F L o + F o L) / 2)
    simp +contextual [sum_range_succ, sum_add_distrib, sum_ite_of_true, mul_div_cancel₀]
    --> ⊢ ∑ x ∈ range L, ∑ o ∈ range L, F x o + ∑ o ∈ range L, F L o + (∑ x ∈ range L, F x L + F L L) = ∑ x ∈ range L, ∑ o ∈ range L, F x o + (∑ o ∈ range L, F L o + ∑ x ∈ range L, F x L + F L L)
    ring

/-- A part of a symmetric form needs only a quarter of the pairs of degrees. -/
theorem partOf_symmetric {G : ℕ → ℕ → ℝ} (hG : ∀ n o, G n o = G o n) (hL : L ≤ up_most 0)
    (hw : which < 2) (hp : p < 2) :
    partOf p (∑ n ∈ range L, ∑ o ∈ range L, formMul which (unitOf n) (unitOf o) * G n o) =
      ∑ k ∈ range (if which + p < 2 then up_labels (L - p) else 0),
        letI n := up_pair_first p k
        letI o := up_pair_second p k
        (if o < n then 2 else 1 : ℕ) * ((-1) ^ ((1 - which) * (n % 2 * (o % 2))) * G n o) := by
  have pair (n o) : (partOf p (formMul which (unitOf n) (unitOf o) * G n o) +
        partOf p (formMul which (unitOf o) (unitOf n) * G o n)) / 2 =
      if which + p < 2 ∧ (n % 2 + o % 2) % 2 = p then
        (-1) ^ ((1 - which) * (n % 2 * (o % 2))) * G n o else 0 := by
    rw [hG o, unitOf, unitOf]
    --> ⊢ (partOf p (formMul which (I ^ (n % 2)) (I ^ (o % 2)) * ↑(G n o)) + partOf p (formMul which (I ^ (o % 2)) (I ^ (n % 2)) * ↑(G n o))) / 2 = …
    obtain a | a := n.mod_two_eq_zero_or_one <;> obtain b | b := o.mod_two_eq_zero_or_one <;>
      rw [a, b] <;> interval_cases which <;> interval_cases p <;> simp [formMul_eq]
  simp only [partOf_sum, sum_square_eq_triangle _ L, pair, mul_ite, mul_zero, ← sum_filter]
  --> ⊢ ∑ x ∈ range L, ∑ a ∈ range (x + 1) with which + p < 2 ∧ (x % 2 + a % 2) % 2 = p, ↑(if a < x then 2 else 1) * ((-1) ^ ((1 - which) * (x % 2 * (a % 2))) * G x a) = …
  split_ifs with h
  swap; /-> h : ¬which + p < 2  ⊢ … = ∑ x ∈ range 0, ↑(if up_pair_second p x < up_pair_first p x then 2 else 1) * ((-1) ^ ((1 - which) * (up_pair_first p x % 2 * (up_pair_second p x % 2))) * G (up_pair_first p x) (up_pair_second p x)) -/ · simp [h]
  --> h : which + p < 2
  --> ⊢ … = ∑ x ∈ range (up_labels (L - p)), ↑(if up_pair_second p x < up_pair_first p x then 2 else 1) * ((-1) ^ ((1 - which) * (up_pair_first p x % 2 * (up_pair_second p x % 2))) * G (up_pair_first p x) (up_pair_second p x))
  refine .trans (sum_congr rfl fun n _ => .symm ?_) (sum_labels hL fun _ n l =>
    (if l - p < n then 2 else 1 : ℕ) *
      ((-1) ^ ((1 - which) * (n % 2 * ((l - p) % 2))) * G n (l - p))).symm
  --> n : ℕ;  x✝ : n ∈ range L
  --> ⊢ ∑ p_1 ∈ range ((n + 2 - p) / 2), ↑(if n - 2 * p_1 - p < n then 2 else 1) * ((-1) ^ ((1 - which) * (n % 2 * ((n - 2 * p_1 - p) % 2))) * G n (n - 2 * p_1 - p)) = ∑ a ∈ range (n + 1) with which + p < 2 ∧ (n % 2 + a % 2) % 2 = p, ↑(if a < n then 2 else 1) * ((-1) ^ ((1 - which) * (n % 2 * (a % 2))) * G n a)
  refine sum_nbij' (n - 2 * · - p) (fun o => (n - o) / 2) ?_ ?_ ?_ ?_ fun _ _ => rfl <;>
    simp only [mem_filter, mem_range] <;> omega

/-- A vector, sorted by its radial functions. -/
theorem vectorProfile_eq (hL : up_degrees c ≤ up_most 0) (r θ : ℝ) : vectorProfile c v r θ =
    ∑ n ∈ range (up_degrees c), unitOf n * (seaRadial (seaOf c) n r * vectorSlice c v n θ : ℝ) := by
  refine (sum_labels hL fun i n l => up_vector c v i *
    (unitOf n * (seaRadial (seaOf c) n r * meridian (up_vector_order c v) l θ : ℝ))).trans ?_
  --> ⊢ ∑ n ∈ range (up_degrees c), ∑ p ∈ range ((n + 2 - up_vector_order c v) / 2), ↑(up_vector c v (up_labels (n - up_vector_order c v) + p)) * (unitOf n * ↑(seaRadial (seaOf c) n r * meridian (up_vector_order c v) (n - 2 * p) θ)) = …
  push_cast [vectorSlice, mul_sum, mul_left_comm (up_vector .. : ℂ)]
  rfl

/-- A form, sorted by its radial functions. -/
theorem formProfile_eq (hL : up_degrees c ≤ up_most 0) (r θ : ℝ) :
    formProfile c which N r θ =
      ∑ n ∈ range (up_degrees c), ∑ o ∈ range (up_degrees c), formMul which (unitOf n) (unitOf o) *
        (seaRadial (seaOf c) n r * seaRadial (seaOf c) o r * formSlice c which N n o θ : ℝ) := by
  simp only [formProfile, formSlice, mul_add, Complex.ofReal_add, sum_add_distrib, matrixProfile,
    matrixSlice, mul_sum, Complex.ofReal_sum]
  refine congrArg₂ _ ?_ ?_ <;> refine .trans (sum_congr rfl fun m _ => ?_) sum_comm_cycle.symm
  --> m : ℕ;  x✝ : m ∈ range (up_degrees c)  ⊢ (long)
  · let B (n l) : ℂ := unitOf n * (seaRadial (seaOf c) n r * meridian m l θ : ℝ)
    let T (i n l j o k) :=
      (up_copies m : ℝ) * (seaMatrix c which m i j * formMul which (B n l) (B o k))
    refine (sum_labels hL fun i n l =>
      ∑ j ∈ range (up_labels (up_degrees c - m)), T i n l j (m + up_level j) (up_ell m j)).trans
      (sum_congr rfl fun n _ => ?_)
    --> n : ℕ;  x✝ : n ∈ range (up_degrees c)  ⊢ (long)
    rw [sum_congr rfl fun p _ => sum_labels hL (T _ _ _), sum_comm]
    refine sum_congr rfl fun o _ => sum_congr rfl fun p _ => sum_congr rfl fun q _ => ?_
    --> o : ℕ;  x✝² : o ∈ range (up_degrees c);  p : ℕ;  x✝¹ : p ∈ range ((n + 2 - m) / 2);  q : ℕ
    --> x✝ : q ∈ range ((o + 2 - m) / 2)
    --> ⊢ T (up_labels (n - m) + p) n (n - 2 * p) (up_labels (o - m) + q) o (o - 2 * q) = formMul which (unitOf n) (unitOf o) * ↑(… * (↑(up_copies m) * (seaMatrix c which m (up_labels (n - m) + p) (up_labels (o - m) + q) * (meridian m (n - 2 * p) θ * meridian m (o - 2 * q) θ))))
    simp only [T, B, formMul_real]
    --> ⊢ ↑↑(up_copies m) * (↑(seaMatrix c which m (up_labels (n - m) + p) (up_labels (o - m) + q)) * (formMul which (unitOf n) (unitOf o) * ↑(seaRadial (seaOf c) n r * meridian m (n - 2 * p) θ * (seaRadial (seaOf c) o r * meridian m (o - 2 * q) θ)))) = …
    push_cast
    ring
  --> m : ℕ;  x✝ : m ∈ range N
  --> ⊢ ↑(up_share c which m) * formMul which (vectorProfile c m r θ) (vectorProfile c m r θ) = ∑ x ∈ range (up_degrees c), ∑ y ∈ range (up_degrees c), formMul which (unitOf x) (unitOf y) * ↑(seaRadial (seaOf c) x r * seaRadial (seaOf c) y r * (up_share c which m * (vectorSlice c m x θ * vectorSlice c m y θ)))
  · have sum (s : Finset ℕ) (z : ℕ → ℂ) : formMul which (∑ n ∈ s, z n) (∑ n ∈ s, z n) =
        ∑ n ∈ s, ∑ o ∈ s, formMul which (z n) (z o) := by
      simp only [formMul, ← mul_sum, ← sum_mul, mix, sum_add_distrib, map_sum]
    simp only [vectorProfile_eq hL, sum, formMul_real, mul_sum]
    --> ⊢ ∑ x ∈ range (up_degrees c), ∑ i ∈ range (up_degrees c), ↑(up_share c which m) * (formMul which (unitOf x) (unitOf i) * ↑(seaRadial (seaOf c) x r * vectorSlice c m x θ * (seaRadial (seaOf c) i r * vectorSlice c m i θ))) = …
    exact sum_congr rfl fun n _ => sum_congr rfl fun o _ => by push_cast; ring

theorem formSlice_comm (r θ : ℝ) (n o : ℕ) :
    seaRadial (seaOf c) n r * seaRadial (seaOf c) o r * formSlice c which N n o θ =
      seaRadial (seaOf c) o r * seaRadial (seaOf c) n r * formSlice c which N o n θ := by
  simp only [formSlice, matrixSlice, sum_comm (s := range ((n + 2 - _) / 2))]
  simp only [seaMatrix_comm, mul_comm]

theorem pair_second_le (p k : ℕ) : up_pair_second p k ≤ up_pair_first p k :=
  (Nat.sub_le ..).trans (Nat.sub_le ..)

theorem one_le_stress (kind i : ℕ) : 1 ≤ up_stress kind i := le_max_left ..

/-- The rounding errors of all pairs of radial functions, on one sphere. The checker adds them up
for the largest basis and both seas, and that covers every problem. -/
theorem sum_pair_noise_le (odd : kind % 2 = 1) (hp : p < 2) (hN : N ≤ up_labels (up_most 7 - p)) :
    ∑ k ∈ range N, up_pair_noise (up_sea_of c) kind i (up_pair_first p k) (up_pair_second p k) ≤
      up_stress kind i * (20 * up_ulp) := by
  have u := up_ulp_pos
  --> u : 0 < up_ulp
  have pos (sea n o) : 0 ≤ up_pair_noise sea kind i n o := by
    refine mul_nonneg (abs_nonneg _) ?_
    --> ⊢ 0 ≤ up_folded_error n o
    unfold up_folded_error up_block_noise up_meridian_squares up_mul_error up_slice_error
    --> ⊢ 0 ≤ ↑(n + 2) * up_ulp * ∑ p ∈ range (o / 2 + 1), (2 * ↑(o - 2 * p) + 1) / (4 * π) + (↑(n + 2) / 16 + 4) * up_ulp * ∑ m ∈ range (o + 1), ↑(up_copies m) * ↑((o + 2 - m) / 2) + (2 * ((1 + ↑(n + 2) * (6 * up_ulp)) * (↑(o + 2) * (6 * up_ulp)) + ↑(n + 2) * (6 * up_ulp) + 3 * up_ulp) + 1000 * up_ulp)
    positivity
  refine (sum_le_sum_of_subset_of_nonneg (range_mono hN) fun _ _ _ => pos ..).trans <|
    (single_le_sum (f := fun sea => ∑ k ∈ range (up_labels (up_most 7 - p)),
        up_pair_noise sea kind i (up_pair_first p k) (up_pair_second p k))
      (fun _ _ => sum_nonneg fun _ _ => pos ..) (mem_range.2 (up_sea_of_lt c))).trans
      ((div_le_iff₀ (by positivity)).1 (le_max_of_le_right ?_))
  gcongr ?_ / _
  interval_cases p <;> simp [odd]

namespace OnGrid

variable (H : OnGrid c kind)
include H

/-! ### Size and growth -/

theorem fades_vector (v : ℕ) (R : ℝ) : Fades R (vectorProfile c v) (up_vector_mass c v) :=
  (fades_sum fun _ hi => fades_real_mul ((H.label hi).fades R) _).mono
    (by simp [up_vector_mass, up_vector_size])

theorem sum_value (a : ℕ → ℝ) (ht : t < 2) (x : Space) :
    inner ℂ (fermiVec (seaOf c) x)
        (∑ i ∈ range (up_sector c m), (a i : ℂ) • seaBasis (seaOf c) m t i) =
      revolve m t
        (fun r θ => ∑ i ∈ range (up_sector c m), a i * basisProfile (seaOf c) m i r θ) x := by
  rw [inner_sum, revolve, axial, sum_mul]
  --> ⊢ ∑ i ∈ range (up_sector c m), inner ℂ (fermiVec (↑(seaOf c)) x) (↑(a i) • seaBasis (seaOf c) m t i) = ∑ i ∈ range (up_sector c m), ↑(a i) * basisProfile (seaOf c) m i ‖x‖ (colatitude x) * ↑(Dipoles.azimuth m t (longitude x))
  exact sum_congr rfl fun i hi => by
    --> i : ℕ;  hi : i ∈ range (up_sector c m)
    --> ⊢ inner ℂ (fermiVec (↑(seaOf c)) x) (↑(a i) • seaBasis (seaOf c) m t i) = ↑(a i) * basisProfile (seaOf c) m i ‖x‖ (colatitude x) * ↑(Dipoles.azimuth m t (longitude x))
    rw [inner_smul_right, (H.label (mem_range.1 hi)).value ht, revolve, mul_assoc]

theorem vector_value (ht : t < 2) (x : Space) :
    inner ℂ (fermiVec (seaOf c) x) (seaVector (seaBasis (seaOf c)) c v t) =
      revolve (up_vector_order c v) t (vectorProfile c v) x := H.sum_value _ ht x

/-- A hole with few partial waves grows as slowly as any one of them. -/
theorem isProfile_low (a : ℕ → ℝ) (ha : ∑ i ∈ range (up_sector c m), a i ^ 2 ≤ 2)
    (low : ∀ i, a i = 0 ∨ up_ell m i ≤ L) :
    FitsGrid c kind L m 1 0.185
      fun r θ => ∑ i ∈ range (up_sector c m), a i * basisProfile (seaOf c) m i r θ := by
  have all (τ) (h : 0 < τ) := IsProfile.sum (M := (|a ·| * √up_sea)) h h fun i hi =>
    ((((H.label (m := m) hi).isProfile_of_le (kF := seaOf c) h h le_rfl).lower h L).real_mul
      (a i)).mono le_rfl (by obtain e | e := low i <;> simp [e])
  --> all : ∀ (τ : ℝ), 0 < τ → IsProfile τ τ L m 1 (∑ i ∈ range (up_sector c m), |a i| * √up_sea) fun r θ => ∑ i ∈ range (up_sector c m), ↑(a i) * basisProfile (seaOf c) m i r θ
  refine .of_forall H.radial.ball_strip_pos H.eta_pos all fun r θ => ?_
  -- At real points, a hole is at most `√ν` times its norm.
  --> r θ : ℝ  ⊢ ‖∑ i ∈ range (up_sector c m), ↑(a i) * basisProfile (seaOf c) m i r θ‖ ≤ 0.185
  have le := (congrArg norm (H.sum_value (m := m) a two_pos (r • bearing θ 0))).ge.trans
    (norm_inner_le_norm ..)
  --> le : ‖revolve m 0 (fun r θ => ∑ i ∈ range (up_sector c m), ↑(a i) * basisProfile (seaOf c) m i r θ) (r • bearing θ 0)‖ ≤ ‖fermiVec (↑(seaOf c)) (r • bearing θ 0)‖ * ‖∑ i ∈ range (up_sector c m), ↑(a i) • seaBasis (seaOf c) m 0 i‖
  rw [((all 1 one_pos).revolve_spec two_pos).2, norm_mul] at le
  --> le : ‖…‖ * ‖↑(Dipoles.azimuth m 0 0)‖ ≤ …
  refine (le_mul_of_one_le_right (norm_nonneg _) ?_).trans
    (le.trans (le_of_sq_le_sq ?_ (by norm_num)))
  --> ⊢ 1 ≤ ‖↑(Dipoles.azimuth m 0 0)‖
  · simp [azimuth_eq_sqrt, abs_of_nonneg, up_copies]
  --> ⊢ (‖fermiVec (↑(seaOf c)) (r • bearing θ 0)‖ * ‖∑ i ∈ range (up_sector c m), ↑(a i) • seaBasis (seaOf c) m 0 i‖) ^ 2 ≤ 0.185 ^ 2
  · simp only [mul_pow, norm_fermiVec_sq, up_sector, Complex.norm_real, norm_eq_abs, sq_abs,
      ((H.onGrid H.problem_lt).areMatrices.block (Nat.succ_pos _)).norm_sum_sq] at ha ⊢
    --> ha : ∑ i ∈ range (up_labels (up_degrees c - m)), a i ^ 2 ≤ 2
    --> ⊢ fermiKernel (↑(seaOf c)) 0 * ∑ x ∈ range (up_labels (up_degrees c - m)), a x ^ 2 ≤ 0.185 ^ 2
    grw [fermiKernel_zero_le, ← up_sea_eq, up_sea_le, ha]
    --> ⊢ 17e-3 * 2 ≤ 0.185 ^ 2
    norm_num

/-- The diagonal of a stored matrix is axial, with this profile. -/
theorem matrixProfile_eq (x : Space) :
    axial (matrixProfile c which) x =
      matrixForm (seaBasis (seaOf c)) c which (formMul which) x := by
  simp only [matrixProfile, axial, mul_sum]
  --> ⊢ ∑ x_1 ∈ range (up_degrees c), ∑ x_2 ∈ range (up_sector c x_1), ∑ i ∈ range (up_sector c x_1), ↑↑(up_copies x_1) * (↑(seaMatrix c which x_1 x_2 i) * formMul which (basisProfile (seaOf c) x_1 x_2 ‖x‖ (colatitude x)) (basisProfile (seaOf c) x_1 i ‖x‖ (colatitude x))) = …
  refine sum_congr rfl fun m _ =>
    .trans (sum_congr rfl fun i hi => sum_congr rfl fun j hj => ?_) sum_comm_cycle
  --> m : ℕ;  x✝ : m ∈ range (up_degrees c);  i : ℕ;  hi : i ∈ range (up_sector c m);  j : ℕ
  --> hj : j ∈ range (up_sector c m)
  --> ⊢ ↑↑(up_copies m) * (↑(seaMatrix c which m i j) * formMul which (basisProfile (seaOf c) m i ‖x‖ (colatitude x)) (basisProfile (seaOf c) m j ‖x‖ (colatitude x))) = ∑ z ∈ range (up_copies m), ↑(seaMatrix c which m i j) * formMul which (inner ℂ (fermiVec (↑(seaOf c)) x) (seaBasis (seaOf c) m z i)) (inner ℂ (fermiVec (↑(seaOf c)) x) (seaBasis (seaOf c) m z j))
  rw [← mul_sum, sum_congr rfl fun t ht => by
      --> t : ℕ;  ht : t ∈ range (up_copies m)
      --> ⊢ formMul which (inner ℂ (fermiVec (↑(seaOf c)) x) (seaBasis (seaOf c) m t i)) (inner ℂ (fermiVec (↑(seaOf c)) x) (seaBasis (seaOf c) m t j)) = ?m.71 t
      rw [(H.label (mem_range.1 hi)).value (lt_two_of_copies (mem_range.1 ht)),
        (H.label (mem_range.1 hj)).value (lt_two_of_copies (mem_range.1 ht))],
    sum_formMul_revolve, mul_left_comm]

/-- A form is the diagonal of a matrix, corrected by some vectors. -/
theorem form_value (x : Space) :
    formProfile c which N ‖x‖ (colatitude x) =
      matrixForm (seaBasis (seaOf c)) c which (formMul which) x +
        vectorForm (seaBasis (seaOf c)) c N
          (fun v => if which = 0 then up_mode_shift c v else up_excited c v) (formMul which) x := by
  rw [← H.matrixProfile_eq, formProfile, vectorForm, axial, add_right_inj]
  --> ⊢ ∑ v ∈ range N, ↑(up_share c which v) * formMul which (vectorProfile c v ‖x‖ (colatitude x)) (vectorProfile c v ‖x‖ (colatitude x)) = ∑ v ∈ range N, ∑ t ∈ range (up_copies (up_vector_order c v)), ↑(if which = 0 then up_mode_shift c v else up_excited c v) * formMul which (inner ℂ (fermiVec (↑(seaOf c)) x) (seaVector (seaBasis (seaOf c)) c v t)) (inner ℂ (fermiVec (↑(seaOf c)) x) (seaVector (seaBasis (seaOf c)) c v t))
  refine sum_congr rfl fun v _ => ?_
  --> v : ℕ;  x✝ : v ∈ range N
  --> ⊢ ↑(up_share c which v) * formMul which (vectorProfile c v ‖x‖ (colatitude x)) (vectorProfile c v ‖x‖ (colatitude x)) = ∑ t ∈ range (up_copies (up_vector_order c v)), ↑(if which = 0 then up_mode_shift c v else up_excited c v) * formMul which (inner ℂ (fermiVec (↑(seaOf c)) x) (seaVector (seaBasis (seaOf c)) c v t)) (inner ℂ (fermiVec (↑(seaOf c)) x) (seaVector (seaBasis (seaOf c)) c v t))
  rw [← mul_sum,
    sum_congr rfl fun t ht => by rw [H.vector_value (lt_two_of_copies (mem_range.1 ht))],
    sum_formMul_revolve, up_share, Complex.ofReal_mul, mul_assoc, mul_left_comm]

theorem fan_sheet :
    letI k := 2 * c + kind % 2
    k < 2 * up_problems ∧ k / 2 = c ∧ k % 2 = kind % 2 := by
  have := H.problem_lt; /-> this : c < up_problems -/ omega

theorem isWord_zernike (hi : i < up_half_size (2 * kind)) (hn : n < up_degrees c) :
    IsWord (up_zernike_word (up_sea_of c) kind i n) (2 * up_zernike (up_sea_of c) kind i n)
      up_ulp :=
  isWord_word ((H.orbitals.2.2 n (hn.trans_le H.degrees_le)).1 _ (up_sea_of_lt c) _ H.kind_lt i hi)

variable (F : FormChecks)
include F

theorem isProblem : IsProblem (seaBasis (seaOf c)) c :=
  ⟨(H.onGrid H.problem_lt).areMatrices, F.vectors c H.problem_lt⟩

theorem le_stored : up_degrees c ≤ up_most 7 := (F.forms.2.2.2.2 c H.problem_lt).1

/-- A vector with little weight in high degrees fits a coarser grid. -/
theorem isProfile_soft (hv : v < up_vectors c + 6)
    (soft : up_high_mass c v L (up_polar_eta c kind) ≤ 0.1) :
    FitsGrid c kind L (up_vector_order c v) 1 0.2 (vectorProfile c v) := by
  have size := (F.forms.2.2.2.2 c H.problem_lt).2.1 v hv
  --> size : up_vector_square c v ≤ 2
  unfold vectorProfile
  --> ⊢ FitsGrid c kind L (up_vector_order c v) 1 0.2 fun r θ => ∑ i ∈ range (up_vector_size c v), ↑(up_vector c v i) * basisProfile (seaOf c) (up_vector_order c v) i r θ
  simp only [up_high_mass, up_vector_square, up_vector_size] at soft size ⊢
  --> soft : (∑ i ∈ range (up_sector c (up_vector_order c v)), if L < up_ell (up_vector_order c v) i then |up_vector c v i| * rexp (↑(up_ell (up_vector_order c v) i - L) * up_polar_eta c kind) else 0) ≤ 0.1
  --> size : ∑ i ∈ range (up_sector c (up_vector_order c v)), up_vector c v i ^ 2 ≤ 2
  --> ⊢ FitsGrid c kind L (up_vector_order c v) 1 0.2 fun r θ => ∑ i ∈ range (up_sector c (up_vector_order c v)), …
  generalize up_vector_order c v = m, up_vector c v = a at *
  -- The high degrees pay for their growth term by term. The others form a hole of low degree.
  --> m : ℕ;  a : ℕ → ℝ
  --> soft : (∑ i ∈ range (up_sector c m), if L < up_ell m i then |a i| * rexp (↑(up_ell m i - L) * up_polar_eta c kind) else 0) ≤ 0.1
  --> size : ∑ i ∈ range (up_sector c m), a i ^ 2 ≤ 2
  --> ⊢ FitsGrid c kind L m 1 0.2 fun r θ => ∑ i ∈ range (up_sector c m), ↑(a i) * basisProfile (seaOf c) m i r θ
  have high := H.sum fun i hi => (((H.label (m := m) hi).isProfile_of_le
    (kF := seaOf c) H.radial.ball_strip_pos H.eta_pos le_rfl).lower H.eta_pos L).real_mul
    (if L < up_ell m i then a i else 0)
  --> high : FitsGrid c kind L m 1 (∑ i ∈ range (up_sector c m), |if L < up_ell m i then a i else 0| * (rexp (↑1 * ↑(up_ell m i - L) * up_polar_eta c kind) * √up_sea)) fun r θ => ∑ i ∈ range (up_sector c m), ↑(if L < up_ell m i then a i else 0) * basisProfile (seaOf c) m i r θ
  refine (((H.isProfile_low (fun i => if L < up_ell m i then 0 else a i)
    (size.trans' (sum_le_sum fun i _ => ?_)) fun i => ?_).add high).mono le_rfl ?_).congr
    fun r θ => ?_
  --> i : ℕ;  x✝ : i ∈ range (up_sector c m)  ⊢ (if L < up_ell m i then 0 else a i) ^ 2 ≤ a i ^ 2
  · split_ifs <;> simp [sq_nonneg]
  --> i : ℕ  ⊢ (if L < up_ell m i then 0 else a i) = 0 ∨ up_ell m i ≤ L
  · exact (lt_or_ge ..).imp_left (ite_eq_left ·)
  --> ⊢ 0.185 + ∑ i ∈ range (up_sector c m), |if L < up_ell m i then a i else 0| * (rexp (↑1 * ↑(up_ell m i - L) * up_polar_eta c kind) * √up_sea) ≤ 0.2
  · simp only [← mul_assoc, ← sum_mul]
    --> ⊢ 0.185 + (∑ i ∈ range (up_sector c m), |if L < up_ell m i then a i else 0| * …) * √up_sea ≤ 0.2
    simp only [abs_ite, abs_zero, ite_zero_mul, Nat.cast_one, one_mul]
    --> ⊢ 0.185 + (∑ x ∈ range (up_sector c m), if L < up_ell m x then |a x| * rexp (↑(up_ell m x - L) * up_polar_eta c kind) else 0) * √up_sea ≤ 0.2
    grw [soft, up_sea_le, (sqrt_le_left (y := 0.15) (by norm_num)).2] <;> norm_num
  --> r θ : ℝ
  --> ⊢ ∑ i ∈ range (up_sector c m), ↑(if L < up_ell m i then 0 else a i) * basisProfile (seaOf c) m i r θ + ∑ i ∈ range (up_sector c m), ↑(if L < up_ell m i then a i else 0) * basisProfile (seaOf c) m i r θ = …
  · simp only [← sum_add_distrib, ← add_mul, ← Complex.ofReal_add, ite_add_ite, zero_add, add_zero,
      ite_self]

theorem isProfile_vector (hv : v < up_vectors c + 6) :
    IsSeaProfile c kind (up_vector_order c v) 1 0.2 (vectorProfile c v) :=
  H.isProfile_soft F hv <| (sum_eq_zero fun i hi => ite_eq_right <| by
    --> ⊢ ¬up_degrees c < up_ell (up_vector_order c v) i
    obtain ⟨_, -, _, -⟩ := H.label (mem_range.1 hi); omega).trans_le (by norm_num)

/-- The growth of a form at complex radii and angles. -/
theorem isProfile_form (hw : which < 2) (hN : N ≤ up_vectors c) :
    IsSeaProfile c kind 0 2 (0.04 * (1 + up_shares c which N)) (formProfile c which N) := by
  have all (τ) (h : 0 < τ) : IsProfile τ τ _ 0 2 _ (matrixProfile c which) := .sum h h fun m _ =>
    .real_mul (.sum h h fun i hi => .sum h h fun j hj =>
      ((((H.label hi).isProfile h h).mix _).pair ((H.label hj).isProfile h h)).real_mul _) _
  --> all : ∀ (τ : ℝ), 0 < τ → IsProfile τ τ (up_degrees c) 0 2 (∑ i ∈ range (up_degrees c), |↑(up_copies i)| * ∑ i_1 ∈ range (up_sector c i), ∑ i_2 ∈ range (up_sector c i), |seaMatrix c which i i_1 i_2| * (max |(-1) ^ (which * 0)| |(-1) ^ (which * 1)| * √up_sea * √up_sea)) (matrixProfile c which)
  have vec (v) (hv : v < N) := H.isProfile_vector (v := v) F (by omega)
  --> vec : ∀ v < N, IsSeaProfile c kind (up_vector_order c v) 1 0.2 (vectorProfile c v)
  refine ((IsProfile.of_forall (M := 0.04) H.radial.ball_strip_pos H.eta_pos all fun r θ => ?_).add
    (H.sum fun v hv => (((vec v hv).mix _).pair (vec v hv)).real_mul _)).mono le_rfl
    (le_of_eq (by simp [← sum_mul, up_shares]; /-> ⊢ 4e-2 + (∑ i ∈ range N, |up_share c which i|) * (0.2 * 0.2) = 4e-2 * (1 + ∑ i ∈ range N, |up_share c which i|) -/ ring))
  --> r θ : ℝ  ⊢ ‖matrixProfile c which r θ‖ ≤ 4e-2
  rw [← (all 1 one_pos).axial_spec.2 r θ 0, H.matrixProfile_eq]
  --> ⊢ ‖matrixForm (seaBasis (seaOf c)) c which (formMul which) (r • bearing θ 0)‖ ≤ 4e-2
  obtain ⟨h₀, h₁⟩ := (H.isProblem F).norm_matrixForm_le (r • bearing θ 0)
  --> h₀ : ‖matrixForm (seaBasis (seaOf c)) c 0 (fun x1 x2 => x1 * x2) (r • bearing θ 0)‖ ≤ 2.3 * up_sea
  --> h₁ : ‖matrixForm (seaBasis (seaOf c)) c 1 (fun x1 x2 => (starRingEnd ℂ) x1 * x2) (r • bearing θ 0)‖ ≤ 2.3 * up_sea
  interval_cases which <;> simp only [formMul_eq] <;> linarith only [h₀, h₁, up_sea_le]

/-- The `L²` norm of a form. -/
theorem fades_form (hN : N ≤ up_vectors c) (R : ℝ) :
    Fades R (formProfile c which N) (up_matrix_mass c which * √up_sea +
      ∑ v ∈ range N, |up_share c which v| * (0.2 * up_vector_mass c v)) := by
  refine ((fades_sum fun m _ => fades_real_mul
    (fades_sum fun i hi => fades_sum fun j hj =>
      fades_real_mul (((H.basis hi).mix _).fades_mul ((H.label hj).fades R)) _) _).add
    (fades_sum (n := N) fun v hv => fades_real_mul
      (((H.isProfile_vector (v := v) F (by omega)).mix _).fades_mul
        (H.fades_vector v R)) _)).mono ?_
  --> ⊢ ∑ i ∈ range (up_degrees c), |↑(up_copies i)| * ∑ i_1 ∈ range (up_sector c i), ∑ i_2 ∈ range (up_sector c i), |seaMatrix c which i i_1 i_2| * (max |(-1) ^ (which * 0)| |(-1) ^ (which * 1)| * √up_sea * 1) + ∑ i ∈ range N, |up_share c which i| * (max |(-1) ^ (which * 0)| |(-1) ^ (which * 1)| * 0.2 * up_vector_mass c i) ≤ up_matrix_mass c which * √up_sea + …
  simp [← sum_mul, ← mul_assoc, up_matrix_mass_eq]

/-! ### Words -/

variable (hb : b < up_fan_size (up_fan c (kind % 2)))
include hb

/-- The first half of evaluating a vector on a grid: the sum over its angular functions, which all
the spheres share. -/
theorem isWord_slice (hv : v < up_vectors c + 6) (hn : n < up_degrees c) :
    IsWord (up_slice_word (up_sheet_line 8 (2 * c + kind % 2) b + (v * up_degrees c + n)))
      (vectorSlice c v n (fanAngle (up_fan c (kind % 2)) b) / 4) (up_slice_error n) := by
  obtain ⟨inside, s⟩ := sheet_spec (i := b) (j := v * up_degrees c + n) 8 H.fan_sheet.1
    (by simpa [up_sheet_height, H.fan_sheet])
    (by simpa [up_sheet_width, H.fan_sheet, mul_comm v] using Nat.mul_add_lt_mul_of_lt_of_lt hv hn)
  --> inside : up_sheet_line 8 (2 * c + kind % 2) b + (v * up_degrees c + n) < up_rack_size 8
  --> s : up_sheet_of 8 (up_sheet_line 8 (2 * c + kind % 2) b + (v * up_degrees c + n)) = 2 * c + kind % 2 ∧ up_line_of 8 (2 * c + kind % 2) (up_sheet_line 8 (2 * c + kind % 2) b + (v * up_degrees c + n)) = b ∧ up_column_of 8 (2 * c + kind % 2) (up_sheet_line 8 (2 * c + kind % 2) b + (v * up_degrees c + n)) = v * up_degrees c + n
  apply F.forms.2.2.1 at inside
  --> inside : up_inside (up_slice_word (up_sheet_line 8 (2 * c + kind % 2) b + (v * up_degrees c + n))) = 1
  simp only [up_slice_word, s, H.fan_sheet, digits_spec hn, up_slice_at] at inside ⊢
  --> inside : up_inside (up_total 2 ((n + 2 - up_vector_order c v) / 2) (∑ x ∈ range ((n + 2 - up_vector_order c v) / 2), up_fix_mul (up_vector_word c v (up_labels (n - up_vector_order c v) + x)) (up_meridian_word (up_meridian_line (up_fan c (kind % 2)) b (up_vector_order c v) + (n - 2 * x))))) = 1
  --> ⊢ IsWord (up_total 2 ((n + 2 - up_vector_order c v) / 2) (∑ x ∈ range ((n + 2 - up_vector_order c v) / 2), up_fix_mul (up_vector_word c v (up_labels (n - up_vector_order c v) + x)) (up_meridian_word (up_meridian_line (up_fan c (kind % 2)) b (up_vector_order c v) + (n - 2 * x))))) … (up_slice_error n)
  refine ((IsWord.sum_const fun p hp =>
    (isWord_word (((F.vectors c H.problem_lt).stored v hv).2 _ (label_lt hn hp))).mul
      ((ell_spec (hn.trans_le H.degrees_le) hp).elim (H.isWord_meridian H.fan_lt hb))).word
    inside).mono ?_ ?_
  --> ⊢ ↑2 * ∑ i ∈ …, up_vector c v (up_labels (n - up_vector_order c v) + i) / 2 * (meridian (up_vector_order c v) (n - 2 * i) (fanAngle (up_fan c (kind % 2)) b) / 4) = … / 4
  · simp only [div_mul_div_comm, ← sum_div, vectorSlice]; /-> ⊢ ↑2 * ((∑ i ∈ …, … * …) / (2 * 4)) = (∑ p ∈ range ((n + 2 - up_vector_order c v) / 2), up_vector c v (up_labels (n - up_vector_order c v) + p) * meridian (up_vector_order c v) (n - 2 * p) (fanAngle (up_fan c (kind % 2)) b)) / 4 -/ ring
  --> ⊢ ↑2 * (↑((n + 2 - up_vector_order c v) / 2) * up_mul_error up_ulp up_ulp) ≤ up_slice_error n
  · rw [← mul_assoc, ← Nat.cast_mul]
    --> ⊢ ↑(2 * ((n + 2 - up_vector_order c v) / 2)) * up_mul_error up_ulp up_ulp ≤ up_slice_error n
    apply mul_le_mul (Nat.cast_le.2 (two_mul_count_le ..)) _ _ (Nat.cast_nonneg _) <;>
      norm_num [up_mul_error, up_ulp]

/-- The words for a vector at the nodes of the grid. -/
theorem isWord_hole (hi : i < up_half_size (2 * kind)) (hv : v < up_vectors c + 6) (hp : p < 2) :
    IsWord (up_hole_word c kind v i b p)
      (partOf p ((4 : ℝ) * atFan c kind (vectorProfile c v) i b)) (4000 * up_ulp) := by
  have u := up_ulp_pos
  --> u : 0 < up_ulp
  have sum := (isTotal_parity hp id
    fun n hn => (H.isWord_zernike hi hn).weigh (H.isWord_slice F hb hv hn)).mono
    (y := 2⁻¹ * partOf p (atFan c kind (vectorProfile c v) i b)) ?_
    ((sum_le_sum_of_subset_of_nonneg (range_mono (H.le_stored F))
      fun n _ _ => by unfold up_slice_error; positivity).trans
      (F.forms.2.2.2.1 _ (up_sea_of_lt c) _ H.kind_lt i hi))
  --> sum : IsTotal (up_degrees c) (∑ i_1 ∈ range (up_degrees c), if id i_1 % 2 = p then up_fix_mul (up_zernike_word (up_sea_of c) kind i i_1) (up_slice_word (up_sheet_line 8 (2 * c + kind % 2) b + (v * up_degrees c + i_1))) else 2251799813685248) (2⁻¹ * partOf p (atFan c kind (vectorProfile c v) i b)) (500 * up_ulp)
  · refine (sum.clamp 8 ?_).mono (by rw [partOf_real_mul]; ring) (le_of_eq (by ring))
    --> ⊢ |↑8 * (2⁻¹ * partOf p (atFan c kind (vectorProfile c v) i b))| ≤ 1
    grw [abs_mul, abs_mul, abs_partOf_le, atFan, (H.isProfile_vector F hv).norm_le]
    --> ⊢ |↑8| * (|2⁻¹| * 0.2) ≤ 1
    norm_num
  --> ⊢ partOf p (∑ i_1 ∈ range (up_degrees c), unitOf (id i_1) * ↑(2 * up_zernike (up_sea_of c) kind i i_1 * (vectorSlice c v i_1 (fanAngle (up_fan c (kind % 2)) b) / 4))) = 2⁻¹ * partOf p (atFan c kind (vectorProfile c v) i b)
  · rw [← partOf_real_mul, atFan, vectorProfile_eq H.degrees_le, mul_sum]
    --> ⊢ … = partOf p (∑ i_1 ∈ range (up_degrees c), ↑2⁻¹ * (unitOf i_1 * ↑(seaRadial (seaOf c) i_1 (up_ball_radius (2 * kind) i) * vectorSlice c v i_1 (fanAngle (up_fan c (kind % 2)) b))))
    exact congrArg _ (sum_congr rfl fun n _ => by push_cast [H.zernike_eq hi, id]; /-> n : ℕ;  x✝ : n ∈ range (up_degrees c)  ⊢ unitOf n * (2 * ↑(seaRadial (fermi (up_sea_of c)) n (up_ball_radius (2 * kind) i)) * (↑(vectorSlice c v n (fanAngle (up_fan c (kind % 2)) b)) / 4)) = 2⁻¹ * (unitOf n * (↑(seaRadial (seaOf c) n (up_ball_radius (2 * kind) i)) * ↑(vectorSlice c v n (fanAngle (up_fan c (kind % 2)) b)))) -/ ring)

variable (odd : kind % 2 = 1)
include odd

omit F in
/-- What the block of order `m` gives to the diagonal of a matrix, for two radial functions and one
angle. -/
theorem isWord_order (hw : which < 2) (hn : n < up_degrees c) (ho : o < up_degrees c) :
    letI Y l := meridian m l (fanAngle (up_fan c 1) b); letI w := up_order_word c which b n o m
    up_inside w = 1 → IsWord w
      (up_copies m * ∑ q ∈ range ((o + 2 - m) / 2), ∑ p ∈ range ((n + 2 - m) / 2),
        seaMatrix c which m (up_labels (n - m) + p) (up_labels (o - m) + q) *
          (Y (n - 2 * p) * Y (o - 2 * q)) / 16)
      (up_copies m * ∑ q ∈ range ((o + 2 - m) / 2),
        ((n + 2 : ℕ) * up_ulp * Y (o - 2 * q) ^ 2 + ((n + 2 : ℕ) / 16 + 4) * up_ulp)) := by
  have le := H.degrees_le
  --> le : up_degrees c ≤ up_most 0
  have word {n p} (hn : n < up_degrees c) (hp : p < (n + 2 - m) / 2) :=
    odd ▸ (ell_spec (hn.trans_le le) hp).elim (H.isWord_meridian H.fan_lt hb)
  --> word : ∀ {n p : ℕ}, n < up_degrees c → p < (n + 2 - m) / 2 → IsWord (up_meridian_word (up_meridian_line (up_fan c 1) b m + (n - 2 * p))) (meridian m (n - 2 * p) (fanAngle (up_fan c 1) b) / 4) up_ulp
  simp only [up_order_word, ← up_stair.eq_1, add_stair_place]
  refine IsWord.wary ((H.count_le ho m).trans (by decide)) (Nat.succ_pos _) fun q hq inside => ?_
  --> q : ℕ;  hq : q < (o + 2 - m) / 2  ⊢ (long)
  refine ((word ho hq).weigh ((IsWord.between
    (fun p hp => (H.isWord_matrix hw (label_lt hn hp) (label_lt ho hq)).mul (word hn hp))
    fun p hp ne => mem_of_apart_lt ?_).word inside)).mono ?_ ?_
  --> p : ℕ;  hp : p < (n + 2 - m) / 2
  --> ne : seaMatrix c which m (up_labels (n - m) + p) (up_labels (o - m) + q) * (meridian m (n - 2 * p) (fanAngle (up_fan c 1) b) / 4) ≠ 0
  --> ⊢ up_apart (o - 2 * q) (n - 2 * p) < up_transfer c which n o
  · simpa only [label_eq (hn.trans_le le) hp, label_eq (ho.trans_le le) hq, up_apart_comm] using
      H.coupled hw (label_lt hn hp) (label_lt ho hq) (left_ne_zero_of_mul ne)
  --> ⊢ meridian m (o - 2 * q) (fanAngle (up_fan c 1) b) / 4 * (↑1 * ∑ p ∈ range ((n + 2 - m) / 2), … * (meridian m (n - 2 * p) (fanAngle (up_fan c 1) b) / 4)) = ∑ x ∈ range ((n + 2 - m) / 2), seaMatrix c which m (up_labels (n - m) + x) (up_labels (o - m) + q) * (meridian m (n - 2 * x) (fanAngle (up_fan c 1) b) * meridian m (o - 2 * q) (fanAngle (up_fan c 1) b)) / 16
  · simp only [mul_sum]
    --> ⊢ ∑ i ∈ range ((n + 2 - m) / 2), … * (↑1 * (seaMatrix c which m (up_labels (n - m) + i) (up_labels (o - m) + q) * (meridian m (n - 2 * i) (fanAngle (up_fan c 1) b) / 4))) = …
    exact sum_congr rfl fun p _ => by ring
  --> ⊢ |meridian m (o - 2 * q) (fanAngle (up_fan c 1) b) / 4| * (↑1 * ∑ x ∈ range ((n + 2 - m) / 2), up_mul_error 0 up_ulp) + up_ulp + 3 * up_ulp ≤ ↑(n + 2) * up_ulp * meridian m (o - 2 * q) (fanAngle (up_fan c 1) b) ^ 2 + (↑(n + 2) / 16 + 4) * up_ulp
  · have size : (2 * ((n + 2 - m) / 2 : ℕ) : ℝ) ≤ n + 2 := mod_cast two_mul_count_le n m
    rw [← sq_abs, abs_div, Nat.abs_ofNat, sum_const, card_range, nsmul_eq_mul, up_mul_error, up_ulp,
      Nat.cast_add]
    --> ⊢ |…| / 4 * (↑1 * (↑((n + 2 - m) / 2) * ((1 + 0) * (1 / ↑(2 ^ 51)) + 0 + 3 * (1 / ↑(2 ^ 51))))) + 1 / ↑(2 ^ 51) + 3 * (1 / ↑(2 ^ 51)) ≤ (↑n + ↑2) * (1 / ↑(2 ^ 51)) * |…| ^ 2 + ((↑n + ↑2) / 16 + 4) * (1 / ↑(2 ^ 51))
    generalize meridian _ _ _ = y
    --> y : ℝ
    --> ⊢ |y| / 4 * … + 1 / ↑(2 ^ 51) + 3 * (1 / ↑(2 ^ 51)) ≤ (↑n + ↑2) * (1 / ↑(2 ^ 51)) * |y| ^ 2 + …
    linear_combination (|y| / 2 * size + (n + 2) * sq_nonneg (|y| - 1 / 4)) / 2 ^ 51

omit F in
/-- What a whole matrix gives to its diagonal, for two radial functions and one angle. -/
theorem isWord_block (hw : which < 2) (hn : n < up_degrees c) (ho : o ≤ n)
    (inside : up_inside (up_form_block c which b n o) = 1) :
    IsWord (up_form_block c which b n o)
      (matrixSlice c which n o (fanAngle (up_fan c 1) b) / 16) (up_block_noise n o) := by
  simp only [up_form_block] at inside ⊢
  --> inside : up_inside (if ∀ m < o + 1, up_inside (up_order_word c which b n o m) = 1 then up_total 1 (o + 1) (∑ x ∈ range (o + 1), up_order_word c which b n o x) else 0) = 1
  --> ⊢ IsWord (if ∀ m < o + 1, up_inside (up_order_word c which b n o m) = 1 then up_total 1 (o + 1) (∑ x ∈ range (o + 1), up_order_word c which b n o x) else 0) … (up_block_noise n o)
  split_ifs at inside ⊢ with all
  swap; /-> all : ¬∀ m < o + 1, up_inside (up_order_word c which b n o m) = 1;  inside : up_inside 0 = 1  ⊢ IsWord 0 (matrixSlice c which n o (fanAngle (up_fan c 1) b) / 16) (up_block_noise n o) -/ · simp [up_inside] at inside
  --> all : ∀ m < o + 1, up_inside (up_order_word c which b n o m) = 1
  --> inside : up_inside (up_total 1 (o + 1) (∑ x ∈ range (o + 1), up_order_word c which b n o x)) = 1
  --> ⊢ IsWord (up_total 1 (o + 1) …) … (up_block_noise n o)
  refine ((IsWord.sum fun m hm => H.isWord_order hb odd hw hn (ho.trans_lt hn) (all m hm)).word
      inside).mono ?_ (le_of_eq ?_) <;>
    rw [Nat.cast_one, one_mul]
  --> ⊢ ∑ i ∈ range (o + 1), ↑(up_copies i) * ∑ q ∈ range ((o + 2 - i) / 2), ∑ p ∈ range ((n + 2 - i) / 2), seaMatrix c which i (up_labels (n - i) + p) (up_labels (o - i) + q) * ((fun l => meridian i l (fanAngle (up_fan c 1) b)) (n - 2 * p) * (fun l => meridian i l (fanAngle (up_fan c 1) b)) (o - 2 * q)) / 16 = … / 16
  · rw [matrixSlice, ← sum_subset (range_mono (show o + 1 ≤ up_degrees c by omega)) fun m _ hm => by
      --> m : ℕ;  x✝ : m ∈ range (up_degrees c);  hm : m ∉ range (o + 1)
      --> ⊢ ↑(up_copies m) * ∑ p ∈ range ((n + 2 - m) / 2), ∑ q ∈ range ((o + 2 - m) / 2), seaMatrix c which m (up_labels (n - m) + p) (up_labels (o - m) + q) * (meridian m (n - 2 * p) (fanAngle (up_fan c 1) b) * meridian m (o - 2 * q) (fanAngle (up_fan c 1) b)) = 0
      simp [show (o + 2 - m) / 2 = 0 by rw [mem_range] at hm; omega], sum_div]
    --> ⊢ … = ∑ i ∈ range (o + 1), (↑(up_copies i) * ∑ p ∈ range ((n + 2 - i) / 2), ∑ q ∈ range ((o + 2 - i) / 2), seaMatrix c which i (up_labels (n - i) + p) (up_labels (o - i) + q) * (meridian i (n - 2 * p) (fanAngle (up_fan c 1) b) * meridian i (o - 2 * q) (fanAngle (up_fan c 1) b))) / 16
    exact sum_congr rfl fun m _ => by rw [sum_comm]; /-> m : ℕ;  x✝ : m ∈ range (o + 1)  ⊢ (long) -/ simp only [mul_div_assoc, sum_div]
  --> ⊢ ∑ i ∈ range (o + 1), ↑(up_copies i) * ∑ q ∈ range ((o + 2 - i) / 2), (↑(n + 2) * up_ulp * (fun l => meridian i l (fanAngle (up_fan c 1) b)) (o - 2 * q) ^ 2 + (↑(n + 2) / 16 + 4) * up_ulp) = up_block_noise n o
  · rw [up_block_noise, ← sum_degree_sq o.lt_add_one (fanAngle (up_fan c 1) b), mul_sum, mul_sum,
      ← sum_add_distrib]
    --> ⊢ … = ∑ x ∈ range (o + 1), (↑(n + 2) * up_ulp * (↑(up_copies x) * ∑ p ∈ range ((o + 2 - x) / 2), meridian x (o - 2 * p) (fanAngle (up_fan c 1) b) ^ 2) + (↑(n + 2) / 16 + 4) * up_ulp * (↑(up_copies x) * ↑((o + 2 - x) / 2)))
    exact sum_congr rfl fun m _ => by rw [sum_add_distrib, ← mul_sum, sum_const, card_range]; /-> m : ℕ;  x✝ : m ∈ range (o + 1)  ⊢ ↑(up_copies m) * (↑(n + 2) * up_ulp * ∑ i ∈ range ((o + 2 - m) / 2), (fun l => meridian m l (fanAngle (up_fan c 1) b)) (o - 2 * i) ^ 2 + ((o + 2 - m) / 2) • ((↑(n + 2) / 16 + 4) * up_ulp)) = ↑(n + 2) * up_ulp * (↑(up_copies m) * ∑ p ∈ range ((o + 2 - m) / 2), meridian m (o - 2 * p) (fanAngle (up_fan c 1) b) ^ 2) + (↑(n + 2) / 16 + 4) * up_ulp * (↑(up_copies m) * ↑((o + 2 - m) / 2)) -/ ring

/-- The eigenvectors are combined with the matrix before the radii enter, so that they cost nothing
at the nodes. -/
theorem isTotal_folded (hw : which + p < 2) (hN : N ≤ up_vectors c) (hk : k < up_sector c p) :
    IsTotal (1 + N) (up_folded c which N p b k)
      (formSlice c which N (up_pair_first p k) (up_pair_second p k) (fanAngle (up_fan c 1) b) / 16)
      (up_form_load c which N * up_folded_error (up_pair_first p k) (up_pair_second p k)) := by
  have hn : up_pair_first p k < _ := (H.label hk).1
  --> hn : up_pair_first p k < up_degrees c
  have ho := pair_second_le p k
  --> ho : up_pair_second p k ≤ up_pair_first p k
  obtain ⟨shares, blocks⟩ := (F.forms.2.2.2.2 c H.problem_lt).2.2 which (by omega)
  --> shares : ∀ v < up_vectors c, up_inside (up_share_word c which v) = 1
  --> blocks : ∀ p < 2 - which, ∀ k < up_sector c p, ∀ b < up_fan_size (up_fan c 1), up_inside (up_block_word c which p k b) = 1
  have share (v) (hv : v < N) : IsWord (up_share_word c which v) (up_share c which v) up_ulp := by
    have := shares v (by omega)
    --> this : up_inside (up_share_word c which v) = 1
    rw [up_share_word, ite_eq_left (by omega)] at this ⊢
    --> this : up_inside (up_word (up_share c which v)) = 1
    --> ⊢ IsWord (up_word (up_share c which v)) (up_share c which v) up_ulp
    exact isWord_word this
  have slice {v n} := H.isWord_slice (v := v) (n := n) F hb
  --> slice : ∀ {v n : ℕ}, v < up_vectors c + 6 → n < up_degrees c → IsWord (up_slice_word (up_sheet_line 8 (2 * c + kind % 2) b + (v * up_degrees c + n))) (vectorSlice c v n (fanAngle (up_fan c (kind % 2)) b) / 4) (up_slice_error n)
  have block := H.isWord_block (which := which) hb odd (by omega) hn ho
  --> block : up_inside (up_form_block c which b (up_pair_first p k) (up_pair_second p k)) = 1 → IsWord (up_form_block c which b (up_pair_first p k) (up_pair_second p k)) (matrixSlice c which (up_pair_first p k) (up_pair_second p k) (fanAngle (up_fan c 1) b) / 16) (up_block_noise (up_pair_first p k) (up_pair_second p k))
  rw [odd] at slice hb
  --> hb : b < up_fan_size (up_fan c 1)
  --> slice : ∀ {v n : ℕ}, v < up_vectors c + 6 → n < up_degrees c → IsWord (up_slice_word (up_sheet_line 8 (2 * c + 1) b + (v * up_degrees c + n))) (vectorSlice c v n (fanAngle (up_fan c 1) b) / 4) (up_slice_error n)
  have inside := blocks p (by omega) k hk b hb
  --> inside : up_inside (up_block_word c which p k b) = 1
  simp only [up_folded, up_block_word, hw, hk, hb, and_self, ite_true] at inside ⊢
  --> inside : up_inside (up_form_block c which b (up_pair_first p k) (up_pair_second p k)) = 1
  --> ⊢ IsTotal (1 + N) (up_form_block c which b (up_pair_first p k) (up_pair_second p k) + ∑ v ∈ range N, up_fix_mul (up_share_word c which v) (up_fix_mul (up_slice_word (up_sheet_line 8 (2 * c + 1) b + (v * up_degrees c + up_pair_first p k))) (up_slice_word (up_sheet_line 8 (2 * c + 1) b + (v * up_degrees c + up_pair_second p k))))) … …
  refine ((block inside).2.add (IsWord.sum fun v hv =>
    (share v hv).weigh ((slice (by omega) hn).mul (slice (by omega) (ho.trans_lt hn))))).mono ?_ ?_
  --> ⊢ matrixSlice c which (up_pair_first p k) (up_pair_second p k) (fanAngle (up_fan c 1) b) / 16 + ∑ i ∈ range N, up_share c which i * (vectorSlice c i (up_pair_first p k) (fanAngle (up_fan c 1) b) / 4 * (vectorSlice c i (up_pair_second p k) (fanAngle (up_fan c 1) b) / 4)) = … / 16
  · simp only [div_mul_div_comm]
    --> ⊢ … + ∑ x ∈ range N, up_share c which x * (vectorSlice c x (up_pair_first p k) (fanAngle (up_fan c 1) b) * vectorSlice c x (up_pair_second p k) (fanAngle (up_fan c 1) b) / (4 * 4)) = …
    norm_num only [← mul_div_assoc, ← sum_div, formSlice, add_div]
  --> ⊢ up_block_noise (up_pair_first p k) (up_pair_second p k) + ∑ i ∈ range N, (|up_share c which i| * up_mul_error (up_slice_error (up_pair_first p k)) (up_slice_error (up_pair_second p k)) + up_ulp + 3 * up_ulp) ≤ up_form_load c which N * …
  obtain ⟨u, noise⟩ := And.intro up_ulp_pos (block inside).nonneg
  --> u : 0 < up_ulp;  noise : 0 ≤ up_block_noise (up_pair_first p k) (up_pair_second p k)
  have pos := ((slice (v := 0) (by simp) hn).mul (slice (v := 0) (by simp) (ho.trans_lt hn))).nonneg
  --> pos : 0 ≤ up_mul_error (up_slice_error (up_pair_first p k)) (up_slice_error (up_pair_second p k))
  have count : (N : ℝ) ≤ 250 := mod_cast hN.trans (F.vectors c H.problem_lt).count_lt.le
  obtain ⟨one, mass⟩ := max_le_iff.1 (up_form_load.eq_1 c which N).ge
  --> one : 1 ≤ up_form_load c which N;  mass : up_shares c which N / 2 ≤ up_form_load c which N
  simp only [sum_add_distrib, ← sum_mul (f := (|up_share c which ·|)), ← up_shares.eq_1, sum_const,
    card_range, nsmul_eq_mul, up_folded_error]
  --> ⊢ … + (up_shares c which N * … + ↑N * up_ulp + ↑N * (3 * up_ulp)) ≤ up_form_load c which N * (up_block_noise (up_pair_first p k) (up_pair_second p k) + (2 * up_mul_error (up_slice_error (up_pair_first p k)) (up_slice_error (up_pair_second p k)) + 1000 * up_ulp))
  linear_combination mul_le_mul_of_nonneg_right one noise +
    2 * mul_le_mul_of_nonneg_right mass pos + up_ulp * (4 * count + 1000 * one)

/-- The words for a form at the nodes of the grid. -/
theorem isWord_form {s : ℝ} (one : 1 ≤ s) (stress : which + p < 2 → up_stress kind i ≤ s)
    (hi : i < up_half_size (2 * kind)) (hp : p < 2) (hf : f < up_listed 0)
    (e : up_code_of 0 f = 8 * N + 2 + which ∧ up_problem_of 0 f = c ∧ up_kind_of 0 f = kind)
    (hw : which < 2) (hN : N ≤ up_vectors c) (inside : up_inside (up_form_word f i b p) = 1) :
    IsWord (up_form_word f i b p)
      (up_atom_gain f / 4 * partOf p (atFan c kind (formProfile c which N) i b))
      (s * (((20 * up_atom_gain f : ℕ) * up_form_load c which N +
        (21 * up_labels (up_most 7) : ℕ)) * up_ulp)) := by
  -- By parity, each pair of radial functions feeds either the real or the imaginary part.
  have count : up_pair_count c (8 * N + 2 + which) p =
      if which + p < 2 then up_labels (up_degrees c - p) else 0 := if_congr (by omega) rfl rfl
  have sea : up_sea_of c < 2 := by by_spins
  have digits :
      letI k := 8 * kind + 4 * up_sea_of c + 2 * which + p
      (8 * N + 2 + which) % 2 = which ∧ (8 * N + 2 + which) / 8 = N ∧ (2 * f + p) / 2 = f ∧
      (2 * f + p) % 2 = p ∧ k / 8 = kind ∧ k / 4 % 2 = up_sea_of c ∧ k / 2 % 2 = which ∧
      k % 2 = p := by
    clear * - hw hp sea; and_intros <;> omega
  rw [atFan, formProfile_eq H.degrees_le, partOf_symmetric (formSlice_comm _ _) H.degrees_le hw hp,
    ← count, odd]
  simp only [up_form_word, e, digits, Nat.not_lt_zero, false_and, ↓reduceIte,
    ↓← up_fix_mul.eq_1] at inside ⊢
  --> inside : up_inside (up_total 1 (up_pair_count c (8 * N + 2 + which) p) (∑ x ∈ range (up_pair_count c (8 * N + 2 + which) p), up_fix_mul (up_pair_word (up_sheet_line 2 (8 * kind + 4 * up_sea_of c + 2 * which + p) i + x)) (up_folded_word (up_sheet_line 3 (2 * f + p) b + x)))) = 1
  --> ⊢ (long)
  have le : up_pair_count c (8 * N + 2 + which) p ≤ up_labels (up_most 7 - p) := by
    rw [count]; split_ifs
    --> h✝ : which + p < 2  ⊢ up_labels (up_degrees c - p) ≤ up_labels (up_most 7 - p)
    exacts [up_labels_mono (Nat.sub_le_sub_right (H.le_stored F) p), Nat.zero_le _]
  have u := up_ulp_pos
  -- Each term is a product of two stored words, one for the radius and one for the angle.
  --> u : 0 < up_ulp  ⊢ (long)
  refine ((IsWord.sum
    (e := fun k => up_atom_gain f * up_form_load c which N *
      up_pair_noise (up_sea_of c) kind i (up_pair_first p k) (up_pair_second p k) + 21 * up_ulp)
    fun k hk => ?_).word inside).mono
    (by rw [Nat.cast_one, one_mul]; exact (mul_sum ..).symm) ?_
  --> k : ℕ;  hk : k < up_pair_count c (8 * N + 2 + which) p  ⊢ (long)
  · -- We find both words in their racks.
    obtain ⟨pair, s⟩ := sheet_spec (k := 8 * kind + 4 * up_sea_of c + 2 * which + p) (i := i)
      (j := k) 2 (show _ < 8 * up_kinds by have := H.kind_lt; /-> this : kind < up_kinds -/ omega)
      (by simpa [up_sheet_height, digits, odd, up_sea_of_lt])
      (by simpa [up_sheet_width, digits] using hk.trans_le le)
    --> one : 1 ≤ s✝;  stress : which + p < 2 → up_stress kind i ≤ s✝
    --> pair : up_sheet_line 2 (8 * kind + 4 * up_sea_of c + 2 * which + p) i + k < up_rack_size 2
    --> s : up_sheet_of 2 (up_sheet_line 2 (8 * kind + 4 * up_sea_of c + 2 * which + p) i + k) = 8 * kind + 4 * up_sea_of c + 2 * which + p ∧ up_line_of 2 (8 * kind + 4 * up_sea_of c + 2 * which + p) (up_sheet_line 2 (8 * kind + 4 * up_sea_of c + 2 * which + p) i + k) = i ∧ up_column_of 2 (8 * kind + 4 * up_sea_of c + 2 * which + p) (up_sheet_line 2 (8 * kind + 4 * up_sea_of c + 2 * which + p) i + k) = k
    --> ⊢ (long)
    obtain ⟨folded, s'⟩ := sheet_spec (k := 2 * f + p) (i := b) (j := k) 3
      (show _ < 2 * up_listed 0 by omega) (by simpa [up_sheet_height, up_fan_of, digits, e])
      (by simpa [up_sheet_width, digits, e])
    --> folded : up_sheet_line 3 (2 * f + p) b + k < up_rack_size 3
    --> s' : up_sheet_of 3 (up_sheet_line 3 (2 * f + p) b + k) = 2 * f + p ∧ up_line_of 3 (2 * f + p) (up_sheet_line 3 (2 * f + p) b + k) = b ∧ up_column_of 3 (2 * f + p) (up_sheet_line 3 (2 * f + p) b + k) = k
    --> ⊢ (long)
    apply F.forms.1 at pair
    --> pair : up_inside (up_pair_word (up_sheet_line 2 (8 * kind + 4 * up_sea_of c + 2 * which + p) i + k)) = 1
    --> ⊢ (long)
    apply F.forms.2.1 at folded
    --> folded : up_inside (up_folded_word (up_sheet_line 3 (2 * f + p) b + k)) = 1  ⊢ (long)
    simp only [up_pair_word, up_folded_word, s, s', digits, e] at pair folded ⊢
    --> pair : up_inside (up_zernike_pair (up_sea_of c) kind which i (up_pair_first p k) (up_pair_second p k)) = 1
    --> folded : up_inside (up_total (up_atom_gain f) (1 + N) (up_folded c which N p b k)) = 1  ⊢ (long)
    obtain ⟨sum, hk⟩ : which + p < 2 ∧ k < up_sector c p := by
      rw [count] at hk; split_ifs at hk with h
      --> h : which + p < 2;  hk : k < up_labels (up_degrees c - p)
      exacts [⟨h, hk⟩, nomatch hk]
    have hn : up_pair_first p k < _ := (H.label hk).1
    --> hn : up_pair_first p k < up_degrees c  ⊢ (long)
    refine ((((((H.isWord_zernike hi hn).mul
      (H.isWord_zernike hi ((pair_second_le p k).trans_lt hn))).sign _).2.word pair).mono
      (δ := 18 * up_ulp) rfl ?_).weigh
      ((H.isTotal_folded F hb odd sum hN hk).word folded)).mono ?_ (le_of_eq ?_)
    --> ⊢ ↑(if up_pair_second p k < up_pair_first p k then 2 else 1) * (up_mul_error up_ulp up_ulp + 3 * up_ulp) ≤ 18 * up_ulp
    · split_ifs <;> norm_num [up_mul_error, up_ulp]
    · simp only [H.zernike_eq hi]; ring
    · simp only [up_pair_noise, abs_mul, abs_neg_one_pow]; ring
  -- Finally add up their errors.
  --> ⊢ ↑1 * ∑ i_1 ∈ range (up_pair_count c (8 * N + 2 + which) p), (↑(up_atom_gain f) * up_form_load c which N * up_pair_noise (up_sea_of c) kind i (up_pair_first p i_1) (up_pair_second p i_1) + 21 * up_ulp) ≤ s * …
  have load : 1 ≤ up_form_load c which N := le_max_left ..
  by_cases sum : which + p < 2
  --> sum : which + p < 2
  · grw [Nat.cast_one, one_mul, sum_add_distrib, ← mul_sum, sum_const, card_range, nsmul_eq_mul,
      sum_pair_noise_le odd hp le, stress sum, le, up_labels_mono (Nat.sub_le ..)]
    --> ⊢ … * (s * (20 * up_ulp)) + ↑(up_labels (up_most 7)) * (21 * up_ulp) ≤ …
    push_cast
    --> ⊢ … ≤ s * ((20 * ↑(up_atom_gain f) * up_form_load c which N + 21 * ↑(up_labels (up_most 7))) * up_ulp)
    linear_combination 21 * up_labels (up_most 7) * up_ulp * one
  --> sum : ¬which + p < 2
  · rw [count, ite_eq_right sum, sum_range_zero, mul_zero]
    --> ⊢ 0 ≤ s * ((↑(20 * up_atom_gain f) * up_form_load c which N + ↑(21 * up_labels (up_most 7))) * up_ulp)
    positivity

end OnGrid

end Jellium.TwoSided.Sea

end Jellium.Upper.TwoSided.Sea.Diagonals

section Jellium.Upper.TwoSided.Sea.Spectrum

/-!
# Overlaps in momentum space

We know a function through an approximation `φ` to its Fourier transform on a ball, and through a
table of `φ`. The rest of the function enters an overlap only at second order.

`IsSpectrum` describes such a function, and the result is `IsSpectrum.norm_overlap_sub_le`.
-/

open MeasureTheory Real Finset Metric Numerics Jellium.Math Jellium.Kick Jellium.Dipoles
open scoped Shortcuts ComplexConjugate RealInnerProductSpace

namespace Jellium.TwoSided.Sea

/-- The norm of a table of functions on `n` spheres. -/
noncomputable def tableNorm (n : ℕ) (U : ℕ → Space → ℝ) : ℝ :=
  √(∑ j ∈ range n, ∫ ω, U j ω ^ 2 ∂sphereMeasure)

/-- `U` has the norm `n`, and tabulates `φ` within `ρ` on rule `q`. On the ellipses of that rule,
`k φ` grows like a polynomial of degree `N` and size `M`. -/
structure IsTable (q : ℕ) (N : ℝ) (φ : Space → ℝ) (U : ℕ → Space → ℝ) (M ρ n : ℝ) : Prop where
  rule : IsHalfRule q
  degree : 0 ≤ N
  continuous : Continuous φ ∧ ∀ j, Continuous (U j)
  grows : ∀ ω, ‖ω‖ = 1 → HasExpType (up_half_eta q) N M fun θ =>
    (up_extent q * cos θ : ℝ) * φ ((up_extent q * cos θ) • ω)
  close : tableNorm (up_half_size q)
    (fun j ω => √(up_layer q j) * φ (up_half_radius q j • ω) - U j ω) ≤ ρ
  norm_eq : tableNorm (up_half_size q) U = n

/-- The transform of `f` is nearly a real function `φ`, whose table is `U`. The two errors add up
to `a`, and the squared norm of the rest of `f` is at most `X`. -/
structure IsSpectrum (q : ℕ) (N : ℝ) (f : Space → ℂ) (U : ℕ → Space → ℝ) (M a n X : ℝ) : Prop where
  transform : ∃ (φ : Space → ℝ) (ε ρ : ℝ), HasTransform (up_extent q) f (φ ·) ε ∧
    IsTable q N φ U M ρ n ∧ ε + ρ = a ∧ ∫ x, ‖(f - synth (up_extent q) (φ ·)) x‖ ^ 2 ≤ X

/-- The overlap of two functions, from their transforms on a ball. -/
noncomputable def ballOverlap (K : ℝ) (g g' : RigidMotion) (φ ψ : Space → ℂ) : ℂ :=
  ∫ k in ball 0 K,
    cis ⟪g 0 - g' 0, k⟫ * (φ (-g.linearIsometryEquiv.symm k) * ψ (g'.linearIsometryEquiv.symm k))

/-- The square root of the error of rule `q`, for overlaps at distances up to `r`. -/
noncomputable def aliasing (q : ℕ) (N r : ℝ) : ℝ :=
  √(up_extent q * up_half_error q (up_half_eta q) (up_half_degree q r + (N + N)))

/-- The inversion in the origin. -/
noncomputable def invert : RigidMotion := (LinearIsometryEquiv.neg ℝ).toAffineIsometryEquiv

variable {q m : ℕ} {K N M M' W X X' ε ε' ρ ρ' a a' b b' n n' r : ℝ} {f f' φ ψ : Space → ℂ}
  {U V : ℕ → Space → ℝ} {g g' : RigidMotion}

/-! ### Overlaps -/

theorem overlap_swap : overlap g g' f f' = overlap g' g f' f := by simp only [overlap, mul_comm]

theorem integrable_overlap (h : MemLp f 2) (h' : MemLp f' 2) :
    Integrable fun z => f (g.symm z) * f' (g'.symm z) :=
  (memLp_motion g.symm h).integrable_mul (memLp_motion g'.symm h')

theorem overlap_sub_left {F : Space → ℂ} (h : MemLp f 2) (h' : MemLp f' 2) (hF : MemLp F 2) :
    overlap g g' (f - f') F = overlap g g' f F - overlap g g' f' F := by
  simp only [overlap, Pi.sub_apply, sub_mul]
  --> ⊢ ∫ (z : Space), f ((AffineIsometryEquiv.symm g) z) * F ((AffineIsometryEquiv.symm g') z) - f' ((AffineIsometryEquiv.symm g) z) * F ((AffineIsometryEquiv.symm g') z) = (∫ (z : Space), f ((AffineIsometryEquiv.symm g) z) * F ((AffineIsometryEquiv.symm g') z)) - ∫ (z : Space), f' ((AffineIsometryEquiv.symm g) z) * F ((AffineIsometryEquiv.symm g') z)
  exact integral_sub (integrable_overlap h hF) (integrable_overlap h' hF)

theorem norm_overlap_le (g g' : RigidMotion) (h : NormLe volume f a) (h' : NormLe volume f' b) :
    ‖overlap g g' f f'‖ ≤ a * b :=
  (h.comp (measurePreserving_motion _)).norm_integral_le (h'.comp (measurePreserving_motion _))

/-- If inversion conjugates a function, then its overlap from the inverted place is a scalar
product. -/
theorem overlap_invert (h : ∀ x, f (-x) = conj (f x)) :
    overlap invert 1 f f' = ∫ x, conj (f x) * f' x := by simp only [← h]; /-> ⊢ overlap invert 1 f f' = ∫ (x : Space), f (-x) * f' x -/ rfl

theorem invert_spec :
    invert 0 - (1 : RigidMotion) 0 = 0 ∧ ∀ k,
      -invert.linearIsometryEquiv.symm k = k ∧ (1 : RigidMotion).linearIsometryEquiv.symm k = k :=
  ⟨by simp [invert], fun k => ⟨neg_neg k, rfl⟩⟩

/-- Where one function leaves its window, the other is near the edge of its own. -/
theorem norm_overlap_sub_window {R : ℝ} (hr : ‖g 0 - g' 0‖ ≤ r) (hf : MemLp f 2) (hf' : MemLp f' 2)
    (h : NormLe (volume.restrict (ball 0 (R - r))ᶜ) f a)
    (h' : NormLe (volume.restrict (ball 0 (R - r))ᶜ) f' b) :
    ‖overlap g g' f f' - overlap g g' ((ball 0 R).indicator f) ((ball 0 R).indicator f')‖ ≤
      a * b := by
  rw [← NormLe.indicator_iff measurableSet_ball.compl] at h h'
  --> h : NormLe volume ((ball 0 (R - r))ᶜ.indicator f) a
  --> h' : NormLe volume ((ball 0 (R - r))ᶜ.indicator f') b
  replace h := h.comp (measurePreserving_motion g.symm)
  --> h : NormLe volume (fun z => (ball 0 (R - r))ᶜ.indicator f ((AffineIsometryEquiv.symm g) z)) a
  replace h' := h'.comp (measurePreserving_motion g'.symm)
  --> h' : NormLe volume (fun z => (ball 0 (R - r))ᶜ.indicator f' ((AffineIsometryEquiv.symm g') z)) b
  rw [overlap, overlap, ← integral_sub (integrable_overlap hf hf')
    (integrable_overlap (hf.indicator measurableSet_ball.nullMeasurableSet)
      (hf'.indicator measurableSet_ball.nullMeasurableSet))]
  --> ⊢ ‖∫ (a : Space), f ((AffineIsometryEquiv.symm g) a) * f' ((AffineIsometryEquiv.symm g') a) - (ball 0 R).indicator f ((AffineIsometryEquiv.symm g) a) * (ball 0 R).indicator f' ((AffineIsometryEquiv.symm g') a)‖ ≤ a * b
  refine (norm_integral_le_of_norm_le (h.integrable_mul h').norm (.of_forall fun z => ?_)).trans
    (h.integral_norm_mul_le h')
  --> z : Space
  --> ⊢ ‖f ((AffineIsometryEquiv.symm g) z) * f' ((AffineIsometryEquiv.symm g') z) - (ball 0 R).indicator f ((AffineIsometryEquiv.symm g) z) * (ball 0 R).indicator f' ((AffineIsometryEquiv.symm g') z)‖ ≤ ‖(ball 0 (R - r))ᶜ.indicator f ((AffineIsometryEquiv.symm g) z) * (ball 0 (R - r))ᶜ.indicator f' ((AffineIsometryEquiv.symm g') z)‖
  have d := abs_le.1 (abs_norm_sub_norm_le (z - g' 0) (z - g 0))
  --> d : -‖z - g' 0 - (z - g 0)‖ ≤ ‖z - g' 0‖ - ‖z - g 0‖ ∧ ‖z - g' 0‖ - ‖z - g 0‖ ≤ ‖z - g' 0 - (z - g 0)‖
  rw [sub_sub_sub_cancel_left, motion_sub g z, motion_sub g' z] at d
  --> d : -‖g 0 - g' 0‖ ≤ ‖(AffineIsometryEquiv.linearIsometryEquiv g') ((AffineIsometryEquiv.symm g') z - 0)‖ - ‖(AffineIsometryEquiv.linearIsometryEquiv g) ((AffineIsometryEquiv.symm g) z - 0)‖ ∧ ‖(AffineIsometryEquiv.linearIsometryEquiv g') ((AffineIsometryEquiv.symm g') z - 0)‖ - ‖(AffineIsometryEquiv.linearIsometryEquiv g) ((AffineIsometryEquiv.symm g) z - 0)‖ ≤ ‖g 0 - g' 0‖
  simp only [LinearIsometryEquiv.norm_map, sub_zero] at d
  --> d : -‖g 0 - g' 0‖ ≤ ‖(AffineIsometryEquiv.symm g') z‖ - ‖(AffineIsometryEquiv.symm g) z‖ ∧ ‖(AffineIsometryEquiv.symm g') z‖ - ‖(AffineIsometryEquiv.symm g) z‖ ≤ ‖g 0 - g' 0‖
  by_cases c : ‖g.symm z‖ < R ∧ ‖g'.symm z‖ < R
  --> c : ‖(AffineIsometryEquiv.symm g) z‖ < R ∧ ‖(AffineIsometryEquiv.symm g') z‖ < R
  · exact le_of_eq_of_le (by simp [c]) (norm_nonneg _)
  --> c : ¬(‖(AffineIsometryEquiv.symm g) z‖ < R ∧ ‖(AffineIsometryEquiv.symm g') z‖ < R)
  · obtain c | c := not_and_or.1 c <;> simp [c,
      show R - r ≤ ‖g.symm z‖ ∧ R - r ≤ ‖g'.symm z‖ by constructor <;> linarith, -tsub_le_iff_right]

section HasTransform

variable (h : HasTransform K f φ ε)
include h

/-- A partner whose momenta lie in the ball sees nothing of `f` outside it. -/
theorem _root_.Jellium.Math.HasTransform.overlap_synth (g g' : RigidMotion) (hψ : Continuous ψ)
    (hb : NormLe (volume.restrict (ball 0 K)) ψ b) :
    ‖overlap g g' f (synth K ψ) - ballOverlap K g g' φ ψ‖ ≤ ε * b := by
  let R := g.linearIsometryEquiv.trans g'.linearIsometryEquiv.symm
  let χ (k : Space) := cis ⟪g 0 - g' 0, g.linearIsometryEquiv k⟫ * ψ (R k)
  have hχ : Continuous χ := by fun_prop
  have e (x) : synth K ψ (g'.symm (g x)) = synth K χ x := by
    rw [synth, synth, integral_ball_comp R]
    --> ⊢ ↑(√((2 * π) ^ 3))⁻¹ * ∫ (k : Space) in ball 0 K, ψ (R k) * cis ⟪(AffineIsometryEquiv.symm g') (g x), R k⟫ = ↑(√((2 * π) ^ 3))⁻¹ * ∫ (k : Space) in ball 0 K, χ k * cis ⟪x, k⟫
    congr 2 with k
    --> k : Space  ⊢ ψ (R k) * cis ⟪(AffineIsometryEquiv.symm g') (g x), R k⟫ = χ k * cis ⟪x, k⟫
    rw [← g'.linearIsometryEquiv.inner_map_map, ← sub_zero (g'.symm _), ← motion_sub,
      motion_apply g x, add_sub_right_comm, inner_add_left, cis_add]
    --> ⊢ ψ (R k) * (cis ⟪g 0 - g' 0, (AffineIsometryEquiv.linearIsometryEquiv g') (R k)⟫ * cis ⟪(AffineIsometryEquiv.linearIsometryEquiv g) x, (AffineIsometryEquiv.linearIsometryEquiv g') (R k)⟫) = χ k * cis ⟪x, k⟫
    simp only [χ, R, LinearIsometryEquiv.trans_apply, LinearIsometryEquiv.apply_symm_apply,
      LinearIsometryEquiv.inner_map_map]
    --> ⊢ ψ (….symm (… k)) * (cis ⟪g 0 - g' 0, (AffineIsometryEquiv.linearIsometryEquiv g) k⟫ * cis ⟪x, k⟫) = cis ⟪g 0 - g' 0, (AffineIsometryEquiv.linearIsometryEquiv g) k⟫ * ψ (….symm ((AffineIsometryEquiv.linearIsometryEquiv g) k)) * cis ⟪x, k⟫
    ring
  rw [overlap, ← integral_motion g, ballOverlap, integral_ball_comp g.linearIsometryEquiv]
  --> ⊢ ‖(∫ (x : Space), f ((AffineIsometryEquiv.symm g) (g x)) * synth K ψ ((AffineIsometryEquiv.symm g') (g x))) - ∫ (k : Space) in ball 0 K, cis ⟪g 0 - g' 0, (AffineIsometryEquiv.linearIsometryEquiv g) k⟫ * (φ (-(AffineIsometryEquiv.linearIsometryEquiv g).symm ((AffineIsometryEquiv.linearIsometryEquiv g) k)) * ψ ((AffineIsometryEquiv.linearIsometryEquiv g').symm ((AffineIsometryEquiv.linearIsometryEquiv g) k)))‖ ≤ ε * b
  refine le_of_eq_of_le ?_ (h.test hχ (((hb.comp (measurePreserving_ball K R)).of_le
    hχ.aestronglyMeasurable zero_le_one (by simp [χ])).mono (one_mul b).le))
  --> ⊢ … = ‖(∫ (x : Space), f x * synth K χ x) - ∫ (k : Space) in ball 0 K, φ (-k) * χ k‖
  simp only [e, g.symm_apply_apply, LinearIsometryEquiv.symm_apply_apply]
  --> ⊢ ‖(∫ (x : Space), f x * synth K χ x) - ∫ (k : Space) in ball 0 K, … * (φ (-k) * …)‖ = …
  exact congrArg _ (congrArg _ (congrArg _ (funext fun k => mul_left_comm ..)))

/-- The errors of two transforms, apart from their product. -/
theorem _root_.Jellium.Math.HasTransform.overlap (h' : HasTransform K f' ψ ε') (g g' : RigidMotion)
    (hb : NormLe (volume.restrict (ball 0 K)) φ b)
    (hb' : NormLe (volume.restrict (ball 0 K)) ψ b') :
    ‖overlap g g' f f' - overlap g g' (f - synth K φ) (f' - synth K ψ) - ballOverlap K g g' φ ψ‖ ≤
      ε * b' + ε' * b := by
  have s := hasTransform_synth K h.2
  --> s : HasTransform K (synth K φ) φ 0
  have s' := hasTransform_synth K h'.2
  --> s' : HasTransform K (synth K ψ) ψ 0
  refine le_of_eq_of_le (congrArg _ ?_) ((norm_sub_le_of_le
    (norm_add_le_of_le (h.overlap_synth g g' h'.2 hb') (h'.overlap_synth g' g h.2 hb))
    (s'.overlap_synth g' g h.2 hb)).trans_eq (by ring))
  --> ⊢ … = Dipoles.overlap g g' f (synth K ψ) - ballOverlap K g g' φ ψ + (Dipoles.overlap g' g f' (synth K φ) - ballOverlap K g' g ψ φ) - (Dipoles.overlap g' g (synth K ψ) (synth K φ) - ballOverlap K g' g ψ φ)
  simp only [overlap_sub_left h.1 s.1 (h'.1.sub s'.1)]
  --> ⊢ Dipoles.overlap g g' f f' - (Dipoles.overlap g g' f (f' - synth K ψ) - Dipoles.overlap g g' (synth K φ) (f' - synth K ψ)) - ballOverlap K g g' φ ψ = …
  simp only [overlap_swap (g := g), overlap_sub_left h'.1 s'.1, h.1, s.1]
  --> ⊢ Dipoles.overlap g' g f' f - (Dipoles.overlap g' g f' f - Dipoles.overlap g' g (synth K ψ) f - (Dipoles.overlap g' g f' (synth K φ) - …)) - ballOverlap K g g' φ ψ = Dipoles.overlap g' g (synth K ψ) f - ballOverlap K g g' φ ψ + (Dipoles.overlap g' g f' (synth K φ) - ballOverlap K g' g ψ φ) - (Dipoles.overlap g' g (synth K ψ) (synth K φ) - ballOverlap K g' g ψ φ)
  ring

end HasTransform

/-! ### Tables -/

/-- The inequality of Cauchy and Schwarz on several spheres. -/
theorem norm_sum_sphere_le {w : ℕ → ℝ} {F G : ℕ → Space → ℂ} (hw : ∀ j ∈ range m, 0 ≤ w j)
    (hF : ∀ j, Continuous (F j)) (hG : ∀ j, Continuous (G j)) :
    ‖∑ j ∈ range m, w j * ∫ ω, F j ω * G j ω ∂sphereMeasure‖ ≤
      √(∑ j ∈ range m, w j * ∫ ω, ‖F j ω‖ ^ 2 ∂sphereMeasure) *
        √(∑ j ∈ range m, w j * ∫ ω, ‖G j ω‖ ^ 2 ∂sphereMeasure) := by
  have le {F} (h : Continuous F) : NormLe sphereMeasure F _ :=
    ⟨(memLp_two_iff_integrable_sq_norm h.aestronglyMeasurable).2 (integrable_sphere (by fun_prop)),
      le_rfl⟩
  --> le : ∀ {F : Space → ℂ}, Continuous F → NormLe sphereMeasure F √(∫ (x : Space), ‖F x‖ ^ 2 ∂sphereMeasure)
  have pos (F : ℕ → Space → ℂ) (j) (hj) : 0 ≤ w j * ∫ ω, ‖F j ω‖ ^ 2 ∂sphereMeasure :=
    mul_nonneg (hw j hj) (by positivity)
  rw [← sqrt_mul (sum_nonneg (pos F))]
  --> ⊢ … ≤ √((∑ i ∈ range m, w i * ∫ (ω : Space), ‖F i ω‖ ^ 2 ∂sphereMeasure) * ∑ j ∈ range m, …)
  refine (norm_sum_le_of_le _ fun j hj => norm_mul_le_of_le (Complex.norm_of_nonneg (hw j hj)).le
    ((le (hF j)).norm_integral_le (le (hG j)))).trans
    (le_sqrt_of_sq_le (sum_sq_le_sum_mul_sum_of_sq_le_mul _ (pos F) (pos G) fun j _ => ?_))
  --> j : ℕ;  x✝ : j ∈ range m
  --> ⊢ (w j * (√(∫ (x : Space), ‖F j x‖ ^ 2 ∂sphereMeasure) * √(∫ (x : Space), ‖G j x‖ ^ 2 ∂sphereMeasure))) ^ 2 ≤ (w j * ∫ (ω : Space), ‖F j ω‖ ^ 2 ∂sphereMeasure) * (w j * …)
  rw [mul_pow, mul_pow, sq_sqrt (by positivity), sq_sqrt (by positivity), sq, mul_mul_mul_comm]

/-- The Cauchy–Schwarz inequality for two tables, wherever we place and turn them. -/
theorem norm_waveOverlap_le (k : ℕ → ℝ) (g g' : RigidMotion) (hU : ∀ j, Continuous (U j))
    (hV : ∀ j, Continuous (V j)) (ha : tableNorm m U ≤ a) (hb : tableNorm m V ≤ b) :
    ‖waveOverlap m k g g' U V‖ ≤ a * b := by
  have e (R : Space ≃ₗᵢ[ℝ] Space) {F : Space → ℝ} (h : Continuous F) :
      ∫ ω, F (R ω) ^ 2 ∂sphereMeasure = ∫ ω, F ω ^ 2 ∂sphereMeasure := by
    simpa only [integral_complex_ofReal, Complex.ofReal_inj] using
      integral_sphere_comp R (Y := fun ω => (F ω ^ 2 : ℝ)) (by fun_prop)
  refine le_trans ?_ (mul_le_mul ha hb (sqrt_nonneg _) ((sqrt_nonneg _).trans ha))
  --> ⊢ ‖waveOverlap m k g g' U V‖ ≤ tableNorm m U * tableNorm m V
  simp only [tableNorm, ← e (g.linearIsometryEquiv.symm.trans (.neg ℝ)) (hU _),
    ← e g'.linearIsometryEquiv.symm (hV _)]
  --> ⊢ ‖waveOverlap m k g g' U V‖ ≤ √(∑ x ∈ range m, ∫ (ω : Space), U x (((AffineIsometryEquiv.linearIsometryEquiv g).symm.trans (LinearIsometryEquiv.neg ℝ)) ω) ^ 2 ∂sphereMeasure) * √(∑ x ∈ range m, ∫ (ω : Space), V x ((AffineIsometryEquiv.linearIsometryEquiv g').symm ω) ^ 2 ∂sphereMeasure)
  simpa [waveOverlap, mul_assoc] using norm_sum_sphere_le (m := m) (fun _ _ => zero_le_one)
    (F := fun j ω => cis (k j * ⟪g 0 - g' 0, ω⟫) * U j (-g.linearIsometryEquiv.symm ω))
    (G := fun j ω => V j (g'.linearIsometryEquiv.symm ω)) (by fun_prop) (by fun_prop)

theorem waveOverlap_invert (k : ℕ → ℝ) :
    waveOverlap m k invert 1 U V = (∑ j ∈ range m, ∫ ω, U j ω * V j ω ∂sphereMeasure : ℝ) := by
  simp only [waveOverlap, invert_spec, inner_zero_left, mul_zero, cis_zero, one_mul,
    integral_complex_ofReal, Complex.ofReal_sum]

namespace IsTable

variable {φ ψ : Space → ℝ} (h : IsTable q N φ U M ρ n)
include h

theorem nonneg : 0 ≤ M ∧ 0 ≤ ρ ∧ 0 ≤ n :=
  ⟨(h.grows _ Dir.up.norm).nonneg, (sqrt_nonneg _).trans h.close, h.norm_eq ▸ sqrt_nonneg _⟩

theorem self : waveOverlap (up_half_size q) (up_half_radius q) invert 1 U U = (n ^ 2 : ℝ) := by
  rw [waveOverlap_invert, ← h.norm_eq, tableNorm, sq_sqrt (by positivity)]
  --> ⊢ ↑(∑ j ∈ range (up_half_size q), ∫ (ω : Space), U j ω * U j ω ∂sphereMeasure) = ↑(∑ j ∈ range (up_half_size q), ∫ (ω : Space), U j ω ^ 2 ∂sphereMeasure)
  simp only [sq]

/-- The overlap of two moved functions, from their tables. -/
theorem overlap (h' : IsTable q N ψ V M' ρ' n') (hr : ‖g 0 - g' 0‖ ≤ r) :
    ‖ballOverlap (up_extent q) g g' (φ ·) (ψ ·) -
        waveOverlap (up_half_size q) (up_half_radius q) g g' U V‖ ≤
      M * M' * aliasing q N r ^ 2 + (ρ * n' + n * ρ' + ρ * ρ') := by
  obtain ⟨hφ, hU⟩ := h.continuous
  --> hφ : Continuous φ;  hU : ∀ (j : ℕ), Continuous (U j)
  obtain ⟨hψ, hV⟩ := h'.continuous
  --> hψ : Continuous ψ;  hV : ∀ (j : ℕ), Continuous (V j)
  have r₀ := (norm_nonneg _).trans hr
  -- First comes the error of the radial rule, and then that of the tables.
  --> r₀ : 0 ≤ r
  refine (norm_sub_le_norm_sub_add_norm_sub _ _ _).trans (add_le_add
    ((h.rule.norm_sub_layers_le (M := M * M') (by fun_prop)
      (add_nonneg (h.rule.degree_nonneg r₀) (add_nonneg h.degree h.degree)) fun ω hω => ?_).trans
      (mul_le_mul_of_nonneg_left (sqrt_le_iff.1 le_rfl).2 (mul_nonneg h.nonneg.1 h'.nonneg.1))) ?_)
  --> ω : Space;  hω : ‖ω‖ = 1
  --> ⊢ HasExpType (up_half_eta q) (up_half_degree q r + (N + N)) (M * M') fun θ => ↑(up_extent q * cos θ) ^ 2 * (cis ⟪g 0 - g' 0, (up_extent q * cos θ) • ω⟫ * ((fun x => ↑(φ x)) (-(AffineIsometryEquiv.linearIsometryEquiv g).symm ((up_extent q * cos θ) • ω)) * (fun x => ↑(ψ x)) ((AffineIsometryEquiv.linearIsometryEquiv g').symm ((up_extent q * cos θ) • ω))))
  · refine (((h.rule.hasExpType_ellipse (hasExpType_cis_inner h.rule.strip_pos hr hω) r₀).mul
      ((h.grows (-g.linearIsometryEquiv.symm ω) (by simpa)).mul
        (h'.grows (g'.linearIsometryEquiv.symm ω) (by simpa)))).mono le_rfl (one_mul _).le).congr
      fun θ => ?_
    --> θ : ℝ  ⊢ (long)
    simp only [map_smul, smul_neg, real_inner_comm (g 0 - g' 0)]
    --> ⊢ … * (↑(up_extent q * cos θ) * ↑(φ (-((up_extent q * cos θ) • … ω))) * (↑(up_extent q * cos θ) * ↑(ψ ((up_extent q * cos θ) • … ω)))) = ↑(up_extent q * cos θ) ^ 2 * (cis ⟪g 0 - g' 0, (up_extent q * cos θ) • ω⟫ * (↑(φ (-((up_extent q * cos θ) • (AffineIsometryEquiv.linearIsometryEquiv g).symm ω))) * ↑(ψ ((up_extent q * cos θ) • (AffineIsometryEquiv.linearIsometryEquiv g').symm ω))))
    ring
  -- On the spheres of the rule, we replace both functions by their tables.
  --> ⊢ ‖∑ i ∈ range (up_half_size q), ↑(up_layer q i) * ∫ (ω : Space), cis ⟪g 0 - g' 0, up_half_radius q i • ω⟫ * ((fun x => ↑(φ x)) (-(AffineIsometryEquiv.linearIsometryEquiv g).symm (up_half_radius q i • ω)) * (fun x => ↑(ψ x)) ((AffineIsometryEquiv.linearIsometryEquiv g').symm (up_half_radius q i • ω))) ∂sphereMeasure - …‖ ≤ ρ * n' + n * ρ' + ρ * ρ'
  · refine le_of_eq_of_le (congrArg _ ?_) (norm_add_le_of_le
      (norm_add_le_of_le
        (norm_waveOverlap_le (up_half_radius q) g g' (by fun_prop) hV h.close h'.norm_eq.le)
        (norm_waveOverlap_le (up_half_radius q) g g' hU (by fun_prop) h.norm_eq.le h'.close))
      (norm_waveOverlap_le (up_half_radius q) g g' (by fun_prop) (by fun_prop) h.close h'.close))
    simp only [sub_eq_iff_eq_add, waveOverlap, ← sum_add_distrib]
    refine sum_congr rfl fun j hj => ?_
    --> j : ℕ;  hj : j ∈ range (up_half_size q)  ⊢ (long)
    nth_rw 1 [← mul_self_sqrt (h.rule.layer_nonneg hj), ← integral_const_mul]
    iterate 3 rw [← integral_add (integrable_sphere ?_) (integrable_sphere ?_)]
    · congr 1 with ω
      --> ω : Space  ⊢ (long)
      push_cast [map_smul, smul_neg, real_inner_smul_right]
      ring
    all_goals fun_prop

/-- The norm of a transform, from its table. -/
theorem normLe (hr : 0 ≤ r) :
    NormLe (volume.restrict (ball 0 (up_extent q))) (φ ·) (n + ρ + M * aliasing q N r) := by
  obtain ⟨hM, hρ, hn⟩ := h.nonneg
  --> hM : 0 ≤ M;  hρ : 0 ≤ ρ;  hn : 0 ≤ n
  have hq : 0 ≤ aliasing q N r := sqrt_nonneg _
  have := (Complex.re_le_norm _).trans
    (h.overlap h (g := invert) (g' := 1) (r := r) (by rwa [invert_spec.1, norm_zero]))
  --> this : ((ballOverlap (up_extent q) invert 1 (fun x => ↑(φ x)) fun x => ↑(φ x)) - waveOverlap (up_half_size q) (up_half_radius q) invert 1 U U).re ≤ M * M * aliasing q N r ^ 2 + (ρ * n + n * ρ + ρ * ρ)
  simp only [h.self, ballOverlap, invert_spec, inner_zero_left, cis_zero, one_mul, ← sq,
    ← Complex.ofReal_pow, integral_complex_ofReal, Complex.sub_re, Complex.ofReal_re] at this
  --> this : (∫ (x : Space) in ball 0 (up_extent q), φ x ^ 2) - n ^ 2 ≤ M ^ 2 * aliasing q N r ^ 2 + (ρ * n + n * ρ + ρ ^ 2)
  refine (normLe_ball _ (Complex.continuous_ofReal.comp' h.continuous.1)).mono
    (sqrt_le_iff.2 ⟨by positivity, ?_⟩)
  --> ⊢ ∫ (k : Space) in ball 0 (up_extent q), ‖↑(φ k)‖ ^ 2 ≤ (n + ρ + M * aliasing q N r) ^ 2
  simp only [Complex.norm_real, norm_eq_abs, sq_abs]
  --> ⊢ ∫ (k : Space) in ball 0 (up_extent q), φ k ^ 2 ≤ (n + ρ + M * aliasing q N r) ^ 2
  linear_combination this + 2 * (n + ρ) * M * hq

/-- **An overlap from two tables.** Their errors enter at first order. The momenta beyond the ball
enter only through the overlap of the two rests. -/
theorem overlap_rest (h' : IsTable q N ψ V M' ρ' n') (H : HasTransform (up_extent q) f (φ ·) ε)
    (H' : HasTransform (up_extent q) f' (ψ ·) ε') (hr : ‖g 0 - g' 0‖ ≤ r) :
    ‖Dipoles.overlap g g' f f' -
        Dipoles.overlap g g' (f - synth (up_extent q) (φ ·)) (f' - synth (up_extent q) (ψ ·)) -
        waveOverlap (up_half_size q) (up_half_radius q) g g' U V‖ ≤
      (ε + ρ) * n' + n * (ε' + ρ') +
        (ε + ρ + M * aliasing q N r) * (ε' + ρ' + M' * aliasing q N r) := by
  have r₀ := (norm_nonneg _).trans hr
  --> r₀ : 0 ≤ r
  have := norm_add_le_of_le (H.overlap H' g g' (h.normLe r₀) (h'.normLe r₀)) (h.overlap h' hr)
  rw [sub_add_sub_cancel] at this
  --> this : ‖Dipoles.overlap g g' f f' - Dipoles.overlap g g' (f - synth (up_extent q) fun x => ↑(φ x)) (f' - synth (up_extent q) fun x => ↑(ψ x)) - waveOverlap (up_half_size q) (up_half_radius q) g g' U V‖ ≤ ε * (n' + ρ' + M' * aliasing q N r) + ε' * (n + ρ + M * aliasing q N r) + (M * M' * aliasing q N r ^ 2 + (ρ * n' + n * ρ' + ρ * ρ'))
  have hq : 0 ≤ aliasing q N r := sqrt_nonneg _
  linear_combination this + mul_nonneg H.nonneg H'.nonneg +
    aliasing q N r * (mul_nonneg h.nonneg.1 h'.nonneg.2.1 + mul_nonneg h'.nonneg.1 h.nonneg.2.1)

/-- If the table is exact, the rest has the norm that it fails to account for. -/
theorem isSpectrum (H : HasTransform (up_extent q) f (φ ·) 0) (hρ : ρ = 0) (hr : 0 ≤ r)
    (mirror : ∀ x, f (-x) = conj (f x)) (hW : ∫ x, ‖f x‖ ^ 2 ≤ W) :
    IsSpectrum q N f U M 0 n (W - n ^ 2 + (M * aliasing q N r) ^ 2) := by
  subst hρ
  --> h : IsTable q N φ U M 0 n
  refine ⟨φ, 0, 0, H, h, add_zero 0, ?_⟩
  --> ⊢ ∫ (x : Space), ‖(f - synth (up_extent q) fun x => ↑(φ x)) x‖ ^ 2 ≤ W - n ^ 2 + (M * aliasing q N r) ^ 2
  have := neg_le_of_abs_le <| (Complex.abs_re_le_norm _).trans
    (h.overlap_rest h H H (g := invert) (g' := 1) (r := r) (by rwa [invert_spec.1, norm_zero]))
  --> this : -((0 + 0) * n + n * (0 + 0) + (0 + 0 + M * aliasing q N r) * (0 + 0 + M * aliasing q N r)) ≤ (Dipoles.overlap invert 1 f f - Dipoles.overlap invert 1 (f - synth (up_extent q) fun x => ↑(φ x)) (f - synth (up_extent q) fun x => ↑(φ x)) - waveOverlap (up_half_size q) (up_half_radius q) invert 1 U U).re
  rw [h.self, overlap_invert mirror, overlap_invert (by simp [mirror, conj_synth])] at this
  --> this : … ≤ (((∫ (x : Space), (starRingEnd ℂ) (f x) * f x) - ∫ (x : Space), (starRingEnd ℂ) (… x) * … x) - ↑(n ^ 2)).re
  simp only [integral_conj_mul_self, Complex.sub_re, Complex.ofReal_re] at this
  --> this : … ≤ ∫ (x : Space), ‖f x‖ ^ 2 ∂volume - ∫ (x : Space), ‖…‖ ^ 2 ∂volume - n ^ 2
  linear_combination this + hW

end IsTable

/-- The norm of a function, by Plancherel's theorem. -/
theorem IsSpectrum.normLe (h : IsSpectrum q N f U M a n X) (hr : 0 ≤ r) :
    NormLe volume f (√X + (n + a + M * aliasing q N r)) := by
  obtain ⟨φ, ε, ρ, H, T, rfl, rest⟩ := h
  --> φ : Space → ℝ;  ε ρ : ℝ;  H : HasTransform (up_extent q) f (fun x => ↑(φ x)) ε
  --> T : IsTable q N φ U M ρ n
  --> rest : ∫ (x : Space), ‖(f - synth (up_extent q) fun x => ↑(φ x)) x‖ ^ 2 ≤ X
  --> ⊢ NormLe volume f (√X + (n + (ε + ρ) + M * aliasing q N r))
  have mem := (hasTransform_synth (up_extent q) H.2).1
  --> mem : MemLp (synth (up_extent q) fun x => ↑(φ x)) 2 volume
  refine (NormLe.add ⟨H.1.sub mem, sqrt_le_sqrt rest⟩ ⟨mem, ?_⟩).congr fun _ => sub_add_cancel ..
  --> ⊢ √(∫ (x : Space), ‖synth (up_extent q) (fun x => ↑(φ x)) x‖ ^ 2) ≤ n + (ε + ρ) + M * aliasing q N r
  rw [integral_norm_synth_sq H.2]
  --> ⊢ √(∫ (k : Space) in ball 0 (up_extent q), ‖↑(φ k)‖ ^ 2) ≤ n + (ε + ρ) + M * aliasing q N r
  linarith [(T.normLe hr).2, H.nonneg]

/-- **The error of a tabulated overlap.** -/
theorem IsSpectrum.norm_overlap_sub_le (h : IsSpectrum q N f U M a n X)
    (h' : IsSpectrum q N f' V M' a' n' X') (hr : ‖g 0 - g' 0‖ ≤ r) :
    ‖overlap g g' f f' - waveOverlap (up_half_size q) (up_half_radius q) g g' U V‖ ≤
      a * n' + n * a' +
        √(X + (a + M * aliasing q N r) ^ 2) * √(X' + (a' + M' * aliasing q N r) ^ 2) := by
  obtain ⟨φ, ε, ρ, H, T, rfl, rest⟩ := h
  --> φ : Space → ℝ;  ε ρ : ℝ;  H : HasTransform (up_extent q) f (fun x => ↑(φ x)) ε
  --> T : IsTable q N φ U M ρ n
  --> rest : ∫ (x : Space), ‖(f - synth (up_extent q) fun x => ↑(φ x)) x‖ ^ 2 ≤ X
  --> ⊢ … ≤ (ε + ρ) * n' + n * a' + √(X + (ε + ρ + M * aliasing q N r) ^ 2) * …
  obtain ⟨ψ, ε', ρ', H', T', rfl, rest'⟩ := h'
  --> ψ : Space → ℝ;  ε' ρ' : ℝ;  H' : HasTransform (up_extent q) f' (fun x => ↑(ψ x)) ε'
  --> T' : IsTable q N ψ V M' ρ' n'
  --> rest' : ∫ (x : Space), ‖(f' - synth (up_extent q) fun x => ↑(ψ x)) x‖ ^ 2 ≤ X'
  --> ⊢ … ≤ (ε + ρ) * n' + n * (ε' + ρ') + … * √(X' + (ε' + ρ' + M' * aliasing q N r) ^ 2)
  have := norm_add_le_of_le (T.overlap_rest T' H H' hr)
    (norm_overlap_le g g' ⟨H.1.sub (hasTransform_synth (up_extent q) H.2).1, le_rfl⟩
      ⟨H'.1.sub (hasTransform_synth (up_extent q) H'.2).1, le_rfl⟩)
  rw [sub_right_comm, sub_add_cancel, add_assoc] at this
  -- Cauchy–Schwarz combines the two terms of second order.
  --> this : ‖overlap g g' f f' - waveOverlap (up_half_size q) (up_half_radius q) g g' U V‖ ≤ (ε + ρ) * n' + n * (ε' + ρ') + ((ε + ρ + M * aliasing q N r) * (ε' + ρ' + M' * aliasing q N r) + √(∫ (x : Space), ‖(f - synth (up_extent q) fun x => ↑(φ x)) x‖ ^ 2) * √(∫ (x : Space), ‖(f' - synth (up_extent q) fun x => ↑(ψ x)) x‖ ^ 2))
  have plane {x y x' y' A B : ℝ} (hA : x ^ 2 + y ^ 2 ≤ A) (hB : x' ^ 2 + y' ^ 2 ≤ B) :
      x * x' + y * y' ≤ √A * √B := by
    refine le_trans ?_ (mul_le_mul (sqrt_le_sqrt hA) (sqrt_le_sqrt hB) (by simp) (by simp))
    --> ⊢ x * x' + y * y' ≤ √(x ^ 2 + y ^ 2) * √(x' ^ 2 + y' ^ 2)
    simpa using sum_mul_le_sqrt_mul_sqrt univ ![x, y] ![x', y']
  refine this.trans (add_le_add le_rfl (plane ?_ ?_)) <;> rw [sq_sqrt (by positivity)]
  --> ⊢ (ε + ρ + M * aliasing q N r) ^ 2 + ∫ (x : Space), ‖(f - synth (up_extent q) fun x => ↑(φ x)) x‖ ^ 2 ≤ X + (ε + ρ + M * aliasing q N r) ^ 2
  exacts [by linear_combination rest, by linear_combination rest']

end Jellium.TwoSided.Sea

end Jellium.Upper.TwoSided.Sea.Spectrum

section Jellium.Upper.TwoSided.Sea.Hankel

/-!
# The transform of a function that is known on spheres

Replace the function by a few partial waves on each sphere of a rule. The result is a measure, and
its transform is a sum of Bessel functions. To compare the two transforms on a ball, test both
against a function of that band. The rule integrates its square, so what the partial waves miss
costs only its own norm, with no factor of a volume.

The results are `IsHalfRule.isTable` for the table, `IsHalfRule.hasTransform` for the error within
the band, and `IsHalfRule.integral_rest_le` for all that the transform misses.
-/

open MeasureTheory Real Finset Metric Numerics Jellium.Math Jellium.Kick Jellium.Dipoles
open Complex (I)
open scoped Shortcuts ComplexConjugate RealInnerProductSpace

namespace Jellium.TwoSided.Sea

/-- The sum of the squared norms of functions on the spheres of rule `q`. -/
noncomputable def layerSq (q : ℕ) (G : ℕ → Space → ℂ) : ℝ :=
  ∑ i ∈ range (up_half_size q), up_ball_layer q i * ∫ ω, ‖G i ω‖ ^ 2 ∂sphereMeasure

/-- The first `n` partial waves of order `m`, with the coefficients `g`. -/
noncomputable def partialSum (m t n : ℕ) (g : ℕ → ℝ) (ω : Space) : ℂ :=
  ∑ l ∈ range n, unitOf (m + l) * g l * realY (m + l) m t ω

/-- The Hankel transform, by rule `q`. -/
noncomputable def hankel (q l : ℕ) (g : ℕ → ℝ) (k : ℝ) : ℝ :=
  ∑ i ∈ range (up_half_size q),
    (-1) ^ (l / 2) * √(2 / π) * (up_ball_layer q i * g i) * bessel l (k * up_ball_radius q i)

/-- The transform of the first `n` partial waves, which have the values `g l i` on the spheres. -/
noncomputable def layerHat (q m t n : ℕ) (g : ℕ → ℕ → ℝ) (k : Space) : ℝ :=
  ∑ i ∈ range (up_half_size q), ∑ l ∈ range n,
    (-1) ^ ((m + l) / 2) * √(2 / π) * (up_ball_layer q i * g l i) *
      (besselRed (m + l) ‖up_ball_radius q i • k‖ * realY (m + l) m t (up_ball_radius q i • k))

/-- `φ` is the transform of the functions `G` on the spheres of rule `q`. -/
structure FromLayers (q : ℕ) (G : ℕ → Space → ℂ) (φ : Space → ℂ) : Prop where
  layer : ∀ i, Continuous (G i)
  continuous : Continuous φ
  eq : ∀ k, φ (-k) = ∑ i ∈ range (up_half_size q), up_ball_layer q i *
    (((√((2 * π) ^ 3))⁻¹ : ℝ) * ∫ ω, G i ω * cis ⟪up_ball_radius q i • ω, k⟫ ∂sphereMeasure)

variable {p q l m n t L L' : ℕ} {B D K M N b ρ : ℝ} {F ψ : Space → ℂ} {A G : ℕ → Space → ℂ}
  {u v : ℕ → ℕ → ℝ} {ω : Space}

@[fun_prop]
theorem continuous_partialSum (g : ℕ → ℝ) : Continuous (partialSum m t n g) := by
  unfold partialSum; /-> ⊢ Continuous fun ω => ∑ l ∈ range n, unitOf (m + l) * ↑(g l) * ↑(realY (m + l) m t ω) -/ fun_prop

theorem I_pow_eq_unitOf (l : ℕ) : I ^ l = (-1) ^ (l / 2) * unitOf l := by
  rw [← Complex.I_sq, ← pow_mul, unitOf, ← pow_add, Nat.div_add_mod]

theorem unitOf_sq (l : ℕ) : unitOf l ^ 2 = (-1) ^ l := by
  rw [unitOf, pow_right_comm, Complex.I_sq, ← neg_one_pow_eq_pow_mod_two]

theorem sqrt_two_div_pi : √(2 / π) = (√((2 * π) ^ 3))⁻¹ * (4 * π) := by
  rw [sqrt_eq_iff_eq_sq (by positivity) (by positivity), mul_pow, inv_pow, sq_sqrt (by positivity)]
  --> ⊢ 2 / π = ((2 * π) ^ 3)⁻¹ * (4 * π) ^ 2
  field

theorem realY_neg (h : m ≤ l) (x : Space) : realY l m t (-x) = (-1) ^ l * realY l m t x := by
  rw [← realY_smul h, neg_one_smul]

/-- A uniform bound on the real harmonics that we use. -/
theorem norm_realY_le (h : m ≤ l) (hl : l ≤ 99) (hω : ‖ω‖ = 1) : ‖(realY l m t ω : ℂ)‖ ≤ 6 := by
  obtain ⟨θ, φ, rfl⟩ := exists_bearing hω
  --> θ φ : ℝ;  hω : ‖bearing θ φ‖ = 1  ⊢ ‖↑(realY l m t (bearing θ φ))‖ ≤ 6
  rw [realY_bearing, Complex.ofReal_mul]
  --> ⊢ ‖↑(meridian m l θ) * ↑(azimuth m t φ)‖ ≤ 6
  exact (norm_mul_le_of_le ((Complex.norm_real _).trans_le (abs_meridian_le h hl θ))
    (norm_azimuth_le ..)).trans (by norm_num)

/-- Parseval's identity for two tables, on one sphere. -/
theorem integral_wave_mul (ht : t < up_copies m) (j : ℕ) :
    ∫ ω, wave m t L u j ω * wave m t L' v j ω ∂sphereMeasure =
      ∑ l ∈ range (min L L' - m), u (m + l) j * v (m + l) j := by
  obtain ⟨h₁, h₂⟩ := lt_copies_iff.1 ht
  --> h₁ : t < 2;  h₂ : m = 0 → t = 0
  simp only [wave, sum_Ico_eq_sum_range, sum_mul_sum, ← sum_product', mul_mul_mul_comm (u _ j)]
  --> ⊢ ∫ (ω : Space), ∑ x ∈ range (L - m) ×ˢ range (L' - m), u (m + x.1) j * v (m + x.2) j * (realY (m + x.1) m t ω * realY (m + x.2) m t ω) ∂sphereMeasure = …
  rw [integral_finsetSum _ fun _ _ => integrable_sphere (by fun_prop), ← Nat.sub_min_sub_right,
    ← range_inter_range, ← sum_ite_mem]
  --> ⊢ ∑ i ∈ range (L - m) ×ˢ range (L' - m), ∫ (a : Space), u (m + i.1) j * v (m + i.2) j * (realY (m + i.1) m t a * realY (m + i.2) m t a) ∂sphereMeasure = ∑ i ∈ range (L - m), if i ∈ range (L' - m) then u (m + i) j * v (m + i) j else 0
  simp [integral_const_mul, integral_realY_mul, h₁, eq_true h₂, sum_product]

/-- A table of partial waves. -/
theorem IsTable.of_waves {φ : Space → ℝ} (v : ℕ → ℝ → ℝ) (hq : IsHalfRule q) (hN : 0 ≤ N)
    (ht : t < up_copies m) (hφ : Continuous φ)
    (e : ∀ k ω, ‖ω‖ = 1 → φ (k • ω) = ∑ l ∈ range (L - m), v l k * realY (m + l) m t ω)
    (close : ∑ j ∈ range (up_half_size q), ∑ l ∈ range (L - m),
      (√(up_layer q j) * v l (up_half_radius q j) - u (m + l) j) ^ 2 ≤ D)
    (grows : ∀ ω, ‖ω‖ = 1 → HasExpType (up_half_eta q) N M fun θ =>
      (up_extent q * cos θ : ℝ) * φ ((up_extent q * cos θ) • ω)) :
    IsTable q N φ (wave m t L u) M √D
      √(∑ j ∈ range (up_half_size q), ∑ l ∈ range (L - m), u (m + l) j ^ 2) := by
  refine ⟨hq, hN, ⟨hφ, by unfold wave; fun_prop⟩, grows,
    sqrt_le_sqrt ((sum_congr rfl fun j _ => ?_).trans_le close),
    by simp only [tableNorm, sq, integral_wave_mul ht, min_self]⟩
  --> j : ℕ;  x✝ : j ∈ range (up_half_size q)
  --> ⊢ ∫ (ω : Space), (fun j ω => √(up_layer q j) * φ (up_half_radius q j • ω) - wave m t L u j ω) j ω ^ 2 ∂sphereMeasure = ∑ l ∈ range (L - m), (√(up_layer q j) * v l (up_half_radius q j) - u (m + l) j) ^ 2
  let d (l j) := √(up_layer q j) * v (l - m) (up_half_radius q j) - u l j
  rw [integral_congr_ae (g := fun ω => wave m t L d j ω * wave m t L d j ω)
    (ae_sphere.mono fun ω hω => by
      --> ω : Space;  hω : ‖ω‖ = 1  ⊢ … = (fun ω => wave m t L d j ω * wave m t L d j ω) ω
      simp only [← sq, e _ ω hω, wave, d, sub_mul, sum_sub_distrib, mul_assoc, ← mul_sum,
        sum_Ico_eq_sum_range, Nat.add_sub_cancel_left]), integral_wave_mul ht]
  --> ⊢ ∑ l ∈ range (min L L - m), d (m + l) j * d (m + l) j = …
  simp [d, sq]

/-- Fubini's theorem for a synthesis. -/
theorem integral_mul_synth {μ : Measure Space} [SFinite μ] (r : ℝ) (hF : Integrable F μ)
    (hψ : Continuous ψ) :
    IntegrableOn (fun k => ψ k * ∫ x, F x * cis ⟪r • x, k⟫ ∂μ) (ball 0 K) ∧
    ∫ x, F x * synth K ψ (r • x) ∂μ =
      ((√((2 * π) ^ 3))⁻¹ : ℝ) * ∫ k in ball 0 K, ψ k * ∫ x, F x * cis ⟪r • x, k⟫ ∂μ := by
  have int := ((integrableOn_ball (R := K) hψ).mul_prod hF).mul_bdd
    (g := fun p => cis ⟪r • p.2, p.1⟫) (Continuous.aestronglyMeasurable (by fun_prop))
    (.of_forall fun _ => (norm_cis _).le)
  --> int : Integrable (fun x => ψ x.1 * F x.2 * cis ⟪r • x.2, x.1⟫) ((volume.restrict (ball 0 K)).prod μ)
  simp only [← integral_const_mul (ψ _), ← mul_assoc]
  --> ⊢ IntegrableOn (fun k => ∫ (a : Space), ψ k * F a * cis ⟪r • a, k⟫ ∂μ) (ball 0 K) volume ∧ … = ↑(√((2 * π) ^ 3))⁻¹ * ∫ (k : Space) in ball 0 K, ∫ (a : Space), ψ k * F a * cis ⟪r • a, k⟫ ∂μ
  refine ⟨int.integral_prod_left, ?_⟩
  --> ⊢ ∫ (x : Space), F x * synth K ψ (r • x) ∂μ = ↑(√((2 * π) ^ 3))⁻¹ * ∫ (k : Space) in ball 0 K, ∫ (a : Space), ψ k * F a * cis ⟪r • a, k⟫ ∂μ
  rw [integral_integral_swap int]
  --> ⊢ … = ↑(√((2 * π) ^ 3))⁻¹ * ∫ (y : Space), ∫ (x : Space) in ball 0 K, ψ x * F y * cis ⟪r • y, x⟫ ∂μ
  simp only [synth, mul_assoc, mul_left_comm (ψ _), integral_const_mul (F _),
    mul_left_comm (F _) (Complex.ofReal _), integral_const_mul (Complex.ofReal _)]

/-- Testing the transform against `ψ` is the same as testing the spheres against the synthesis of
`ψ`. -/
theorem FromLayers.integral_mul {φ : Space → ℂ} (h : FromLayers q G φ) (hψ : Continuous ψ) :
    ∫ k in ball 0 K, φ (-k) * ψ k = ∑ i ∈ range (up_half_size q),
      up_ball_layer q i * ∫ ω, G i ω * synth K ψ (up_ball_radius q i • ω) ∂sphereMeasure := by
  have swap (i) := integral_mul_synth (K := K) (up_ball_radius q i) (integrable_sphere (h.1 i)) hψ
  --> swap : ∀ (i : ℕ), IntegrableOn (fun k => ψ k * ∫ (x : Space), G i x * cis ⟪up_ball_radius q i • x, k⟫ ∂sphereMeasure) (ball 0 K) volume ∧ ∫ (x : Space), G i x * synth K ψ (up_ball_radius q i • x) ∂sphereMeasure = ↑(√((2 * π) ^ 3))⁻¹ * ∫ (k : Space) in ball 0 K, ψ k * ∫ (x : Space), G i x * cis ⟪up_ball_radius q i • x, k⟫ ∂sphereMeasure
  simp only [h.eq, sum_mul, mul_assoc _ _ (ψ _), mul_comm (integral ..)]
  --> ⊢ ∫ (k : Space) in ball 0 K, ∑ x ∈ range (up_half_size q), ↑(up_ball_layer q x) * (↑(√((2 * π) ^ 3))⁻¹ * (ψ k * ∫ (ω : Space), G x ω * cis ⟪up_ball_radius q x • ω, k⟫ ∂sphereMeasure)) = …
  rw [integral_finsetSum _ fun i _ => ((swap i).1.const_mul _).const_mul _]
  --> ⊢ ∑ i ∈ range (up_half_size q), ∫ (a : Space) in ball 0 K, ↑(up_ball_layer q i) * (↑(√((2 * π) ^ 3))⁻¹ * (ψ a * ∫ (x : Space), G i x * cis ⟪up_ball_radius q i • x, a⟫ ∂sphereMeasure)) = …
  simp only [integral_const_mul, (swap _).2]

theorem layerSq_sub_conj (hA : ∀ i, Continuous (A i)) (hG : ∀ i, Continuous (G i)) :
    (layerSq q fun i ω => A i ω - conj (G i ω)) = layerSq q A + layerSq q G - 2 *
      (∑ i ∈ range (up_half_size q), up_ball_layer q i * ∫ ω, A i ω * G i ω ∂sphereMeasure).re := by
  have mem {f : Space → ℂ} (h : Continuous f) : MemLp f 2 sphereMeasure :=
    (memLp_two_iff_integrable_sq_norm h.aestronglyMeasurable).2 (integrable_sphere (by fun_prop))
  simp only [layerSq, integral_norm_sub_conj_sq (mem (hA _)) (mem (hG _)), Complex.re_sum, mul_sum,
    Complex.re_ofReal_mul, mul_sub, mul_add, sum_sub_distrib, sum_add_distrib, mul_left_comm]

/-- Parseval's identity on the sphere. -/
theorem integral_norm_partialSum_sq (ht : t < up_copies m) (n : ℕ) (g : ℕ → ℝ) :
    ∫ ω, ‖partialSum m t n g ω‖ ^ 2 ∂sphereMeasure = ∑ l ∈ range n, g l ^ 2 := by
  obtain ⟨h₁, h₂⟩ := lt_copies_iff.1 ht
  --> h₁ : t < 2;  h₂ : m = 0 → t = 0
  rw [← Complex.ofReal_inj, ← integral_conj_mul_self]
  --> ⊢ ∫ (x : Space), (starRingEnd ℂ) (partialSum m t n g x) * partialSum m t n g x ∂sphereMeasure = ↑(∑ l ∈ range n, g l ^ 2)
  simp only [partialSum, map_sum, map_mul, Complex.conj_ofReal, sum_mul_sum, ← sum_product',
    mul_mul_mul_comm _ (Complex.ofReal _) _ (Complex.ofReal _), ← Complex.ofReal_mul]
  --> ⊢ ∫ (x : Space), ∑ x_1 ∈ range n ×ˢ range n, (starRingEnd ℂ) (unitOf (m + x_1.1)) * unitOf (m + x_1.2) * ↑(g x_1.1 * g x_1.2) * ↑(realY (m + x_1.1) m t x * realY (m + x_1.2) m t x) ∂sphereMeasure = ↑(∑ l ∈ range n, g l ^ 2)
  rw [integral_finsetSum _ fun _ _ => integrable_sphere (by fun_prop)]
  --> ⊢ ∑ i ∈ range n ×ˢ range n, ∫ (a : Space), (starRingEnd ℂ) (unitOf (m + i.1)) * unitOf (m + i.2) * ↑(g i.1 * g i.2) * ↑(realY (m + i.1) m t a * realY (m + i.2) m t a) ∂sphereMeasure = ↑(∑ l ∈ range n, g l ^ 2)
  simp only [integral_const_mul, integral_complex_ofReal]
  --> ⊢ ∑ x ∈ range n ×ˢ range n, (starRingEnd ℂ) (unitOf (m + x.1)) * unitOf (m + x.2) * ↑(g x.1 * g x.2) * ↑(∫ (x_1 : Space), realY (m + x.1) m t x_1 * realY (m + x.2) m t x_1 ∂sphereMeasure) = ↑(∑ l ∈ range n, g l ^ 2)
  simp +contextual [integral_realY_mul, h₁, eq_true h₂, sum_product, apply_ite Complex.ofReal,
    Complex.conj_mul', norm_unitOf, sq, -mem_range]

@[fun_prop]
theorem continuous_layerHat : Continuous (layerHat q m t n u) := by unfold layerHat; /-> ⊢ Continuous fun k => ∑ i ∈ range (up_half_size q), ∑ l ∈ range n, (-1) ^ ((m + l) / 2) * √(2 / π) * (up_ball_layer q i * u l i) * (besselRed (m + l) ‖up_ball_radius q i • k‖ * realY (m + l) m t (up_ball_radius q i • k)) -/ fun_prop

/-- Along a ray, the transform is a sum of Hankel transforms. -/
theorem layerHat_smul (k : ℝ) (ω : Space) (hω : ‖ω‖ = 1) :
    layerHat q m t n u (k • ω) = ∑ l ∈ range n, hankel q (m + l) (u l) k * realY (m + l) m t ω := by
  rw [layerHat, sum_comm]
  --> ⊢ ∑ y ∈ range n, ∑ x ∈ range (up_half_size q), (-1) ^ ((m + y) / 2) * √(2 / π) * (up_ball_layer q x * u y x) * (besselRed (m + y) ‖up_ball_radius q x • k • ω‖ * realY (m + y) m t (up_ball_radius q x • k • ω)) = …
  refine sum_congr rfl fun l _ => .trans (sum_congr rfl fun i _ => ?_) (sum_mul ..).symm
  --> l : ℕ;  x✝¹ : l ∈ range n;  i : ℕ;  x✝ : i ∈ range (up_half_size q)
  --> ⊢ (-1) ^ ((m + l) / 2) * √(2 / π) * (up_ball_layer q i * u l i) * (besselRed (m + l) ‖up_ball_radius q i • k • ω‖ * realY (m + l) m t (up_ball_radius q i • k • ω)) = (-1) ^ ((m + l) / 2) * √(2 / π) * (up_ball_layer q i * u l i) * bessel (m + l) (k * up_ball_radius q i) * realY (m + l) m t ω
  rw [smul_smul, norm_smul, hω, mul_one, norm_eq_abs, besselRed_abs, realY_smul (m.le_add_right l),
    bessel, mul_comm k]
  --> ⊢ … * (besselRed (m + l) (up_ball_radius q i * k) * ((up_ball_radius q i * k) ^ (m + l) * realY (m + l) m t ω)) = … * ((up_ball_radius q i * k) ^ (m + l) * besselRed (m + l) (up_ball_radius q i * k)) * realY (m + l) m t ω
  ring

/-- The Fourier transform of a partial wave is a Hankel transform. -/
theorem fromLayers : FromLayers q (fun i => partialSum m t n (u · i)) (layerHat q m t n u ·) := by
  refine ⟨by fun_prop, by fun_prop, fun k => ?_⟩
  --> k : Space
  --> ⊢ ↑(layerHat q m t n u (-k)) = ∑ i ∈ range (up_half_size q), ↑(up_ball_layer q i) * (↑(√((2 * π) ^ 3))⁻¹ * ∫ (ω : Space), partialSum m t n (fun x => u x i) ω * cis ⟪up_ball_radius q i • ω, k⟫ ∂sphereMeasure)
  simp only [layerHat, Complex.ofReal_sum, partialSum, sum_mul]
  --> ⊢ ∑ x ∈ range (up_half_size q), ∑ i ∈ range n, ↑((-1) ^ ((m + i) / 2) * √(2 / π) * (up_ball_layer q x * u i x) * (besselRed (m + i) ‖up_ball_radius q x • -k‖ * realY (m + i) m t (up_ball_radius q x • -k))) = ∑ x ∈ range (up_half_size q), ↑(up_ball_layer q x) * (↑(√((2 * π) ^ 3))⁻¹ * ∫ (ω : Space), ∑ i ∈ range n, unitOf (m + i) * ↑(u i x) * ↑(realY (m + i) m t ω) * cis ⟪up_ball_radius q x • ω, k⟫ ∂sphereMeasure)
  refine sum_congr rfl fun i _ => ?_
  --> i : ℕ;  x✝ : i ∈ range (up_half_size q)
  --> ⊢ ∑ i_1 ∈ range n, ↑((-1) ^ ((m + i_1) / 2) * √(2 / π) * (up_ball_layer q i * u i_1 i) * (besselRed (m + i_1) ‖up_ball_radius q i • -k‖ * realY (m + i_1) m t (up_ball_radius q i • -k))) = ↑(up_ball_layer q i) * (↑(√((2 * π) ^ 3))⁻¹ * ∫ (ω : Space), ∑ i_1 ∈ range n, unitOf (m + i_1) * ↑(u i_1 i) * ↑(realY (m + i_1) m t ω) * cis ⟪up_ball_radius q i • ω, k⟫ ∂sphereMeasure)
  rw [integral_finsetSum _ fun _ _ => integrable_sphere (by fun_prop), mul_sum, mul_sum]
  --> ⊢ … = ∑ i_1 ∈ range n, ↑(up_ball_layer q i) * (↑(√((2 * π) ^ 3))⁻¹ * ∫ (a : Space), unitOf (m + i_1) * ↑(u i_1 i) * ↑(realY (m + i_1) m t a) * cis ⟪up_ball_radius q i • a, k⟫ ∂sphereMeasure)
  refine sum_congr rfl fun l _ => ?_
  --> l : ℕ;  x✝ : l ∈ range n
  --> ⊢ ↑((-1) ^ ((m + l) / 2) * √(2 / π) * (up_ball_layer q i * u l i) * (besselRed (m + l) ‖up_ball_radius q i • -k‖ * realY (m + l) m t (up_ball_radius q i • -k))) = ↑(up_ball_layer q i) * (↑(√((2 * π) ^ 3))⁻¹ * ∫ (a : Space), unitOf (m + l) * ↑(u l i) * ↑(realY (m + l) m t a) * cis ⟪up_ball_radius q i • a, k⟫ ∂sphereMeasure)
  have swap (ω) : ⟪up_ball_radius q i • ω, k⟫ = ⟪up_ball_radius q i • k, ω⟫ := by
    rw [real_inner_smul_left, real_inner_smul_left, real_inner_comm]
  simp only [swap, mul_assoc _ _ (cis _), mul_comm (realY .. : ℂ), integral_const_mul,
    integral_cis_mul_realY (m.le_add_right l), smul_neg, norm_neg, realY_neg (m.le_add_right l),
    I_pow_eq_unitOf, sqrt_two_div_pi]
  push_cast
  rw [← unitOf_sq (m + l)]; ring

namespace IsHalfRule

variable (h : IsHalfRule q)
include h

/-- The table on rule `p` of the transform of partial waves. -/
theorem isTable {g : ℕ → ℕ → ℝ} {S δ : ℕ → ℝ} (hp : IsHalfRule p) (ht : t < up_copies m)
    (hL : L ≤ 99) (hg : ∀ l, ∑ i ∈ range (up_half_size q), |up_ball_layer q i * g l i| ≤ S l)
    (close : ∀ j < up_half_size p, ∀ l < L - m,
      |u (m + l) j - √(up_layer p j) * hankel q (m + l) (g l) (up_half_radius p j)| ≤ δ l) :
    IsTable p (1 + up_half_degree p (up_extent q)) (layerHat q m t (L - m) g) (wave m t L u)
      (up_extent p * ∑ l ∈ range (L - m), 6 * S l) √(up_half_size p * ∑ l ∈ range (L - m), δ l ^ 2)
      √(∑ j ∈ range (up_half_size p), ∑ l ∈ range (L - m), u (m + l) j ^ 2) := by
  refine .of_waves _ hp (by linarith [hp.degree_nonneg h.extent_pos.le]) ht continuous_layerHat
    layerHat_smul ?_ fun ω hω => ?_
  --> ⊢ ∑ j ∈ range (up_half_size p), ∑ l ∈ range (L - m), (√(up_layer p j) * hankel q (m + l) (g l) (up_half_radius p j) - u (m + l) j) ^ 2 ≤ ↑(up_half_size p) * ∑ l ∈ range (L - m), δ l ^ 2
  · simpa [sub_sq_comm (u ..)] using sum_le_sum fun j hj => sum_le_sum fun l hl =>
      pow_le_pow_left₀ (abs_nonneg _) (close j (mem_range.1 hj) l (mem_range.1 hl)) 2
  -- Each Bessel function grows at most like `exp (R |Im k|)`, where `R` is the extent in space.
  --> ω : Space;  hω : ‖ω‖ = 1
  --> ⊢ HasExpType (up_half_eta p) … … fun θ => ↑(up_extent p * cos θ) * ↑(layerHat q m t (L - m) g ((up_extent p * cos θ) • ω))
  · have radial (l) :
        HasExpType (up_half_strip p) (up_extent q) (S l) (hankel q (m + l) (g l) ·) := by
      simp only [hankel, Complex.ofReal_sum, Complex.ofReal_mul _ (bessel ..)]
      --> ⊢ HasExpType (up_half_strip p) (up_extent q) (S l) fun x => ∑ x_1 ∈ range (up_half_size q), ↑((-1) ^ ((m + l) / 2) * √(2 / π) * (up_ball_layer q x_1 * g l x_1)) * ↑(bessel (m + l) (x * up_ball_radius q x_1))
      refine .mono (.sum hp.strip_pos fun i hi =>
        ((hasExpType_bessel hp.strip_pos (h.abs_ball_radius_le (mem_range.1 hi)) _).real_mul _).mono
          le_rfl ?_) le_rfl (hg l)
      --> i : ℕ;  hi : i ∈ range (up_half_size q)
      --> ⊢ |(-1) ^ ((m + l) / 2) * √(2 / π) * (up_ball_layer q i * g l i)| * 1 ≤ |up_ball_layer q i * g l i|
      rw [mul_one, abs_mul]
      --> ⊢ |(-1) ^ ((m + l) / 2) * √(2 / π)| * |up_ball_layer q i * g l i| ≤ |up_ball_layer q i * g l i|
      refine mul_le_of_le_one_left (abs_nonneg _) ?_
      --> ⊢ |(-1) ^ ((m + l) / 2) * √(2 / π)| ≤ 1
      simp [-sqrt_div, abs_of_nonneg, div_le_one pi_pos, two_le_pi]
    refine ((hasExpType_cos hp.eta_pos hp.extent_pos).mul (hp.hasExpType_ellipse
      (.sum hp.strip_pos fun l hl => (radial l).const_mul
        (norm_realY_le (t := t) (m.le_add_right l) (by rw [mem_range] at hl; omega) hω))
      h.extent_pos.le)).congr fun θ => ?_
    --> θ : ℝ
    --> ⊢ ↑(up_extent p * cos θ) * ∑ i ∈ range (L - m), ↑(realY (m + i) m t ω) * ↑(hankel q (m + i) (g i) (up_extent p * cos θ)) = …
    push_cast [layerHat_smul _ ω hω, mul_comm (hankel ..)]
    --> ⊢ ↑(up_extent p) * Complex.cos ↑θ * … = ↑(up_extent p) * Complex.cos ↑θ * ∑ i ∈ range (L - m), ↑(realY (m + i) m t ω) * ↑(hankel q (m + i) (g i) (up_extent p * cos θ))
    rfl

variable (hF : Continuous F) (hB : 0 ≤ B)
  (grows : ∀ ω, ‖ω‖ = 1 → HasExpType (up_ball_strip q) B M fun r => F (r • ω))
include hF hB grows

/-- The error of the radial rule, for a squared norm. -/
theorem abs_sub_layerSq :
    |(∫ x in ball 0 (up_extent q), ‖F x‖ ^ 2) - layerSq q fun i ω => F (up_ball_radius q i • ω)| ≤
      M ^ 2 * up_ball_error q (2 * B) := by
  simpa only [ballSum, integral_complex_ofReal, ← Complex.ofReal_mul, ← Complex.ofReal_sum, layerSq,
      ← Complex.ofReal_sub, Complex.norm_real, norm_eq_abs] using
    h.norm_sub_ballSum (f := fun x => (‖F x‖ ^ 2 : ℝ)) (by fun_prop) (by positivity)
      fun ω hω => (grows ω hω).norm_sq

/-- The rule bounds the squared norm within its ball. -/
theorem integral_window_le :
    ∫ x, ‖(ball 0 (up_extent q)).indicator F x‖ ^ 2 ≤
      (layerSq q fun i ω => F (up_ball_radius q i • ω)) + M ^ 2 * up_ball_error q (2 * B) := by
  have := ((NormLe.indicator_iff measurableSet_ball).2 (normLe_ball (up_extent q) hF)).integral_le
  --> this : ∫ (x : Space), ‖(ball 0 (up_extent q)).indicator F x‖ ^ 2 ≤ √(∫ (k : Space) in ball 0 (up_extent q), ‖F k‖ ^ 2) ^ 2
  rw [sq_sqrt (by positivity)] at this
  --> this : ∫ (x : Space), ‖(ball 0 (up_extent q)).indicator F x‖ ^ 2 ≤ ∫ (k : Space) in ball 0 (up_extent q), ‖F k‖ ^ 2
  linarith [(abs_le.1 (h.abs_sub_layerSq hF hB grows)).2]

/-- The rule nearly gives the product of `F` with a function of the band, and sees no more of that
function than there is. -/
theorem test_synth (hK : 0 ≤ K) (hψ : Continuous ψ) (hb : NormLe (volume.restrict (ball 0 K)) ψ b) :
    ‖(∫ x, (ball 0 (up_extent q)).indicator F x * synth K ψ x) -
        ballSum q fun x => F x * synth K ψ x‖ ≤
      M * (√(K ^ 3 * up_sea) * b) * up_ball_error q (B + K) ∧
    (layerSq q fun i ω => synth K ψ (up_ball_radius q i • ω)) ≤
      (∫ k in ball 0 K, ‖ψ k‖ ^ 2) + K ^ 3 * up_sea * b ^ 2 * up_ball_error q (2 * K) := by
  have hw : Continuous (synth K ψ) := continuous_synth hψ
  have band (ω) := hasExpType_synth (ω := ω) h.ball_strip_pos hK hψ hb
  --> band : ∀ (ω : Space), ‖ω‖ = 1 → HasExpType (up_ball_strip q) K (√(K ^ 3 * (1 / (6 * π ^ 2))) * b) fun t => synth K ψ (t • ω)
  have h₁ := (abs_le.1 (h.abs_sub_layerSq hw hK band)).1
  --> h₁ : -((√(K ^ 3 * (1 / (6 * π ^ 2))) * b) ^ 2 * up_ball_error q (2 * K)) ≤ (∫ (x : Space) in ball 0 (up_extent q), ‖synth K ψ x‖ ^ 2) - layerSq q fun i ω => synth K ψ (up_ball_radius q i • ω)
  have h₂ := setIntegral_le_integral (s := ball 0 (up_extent q))
    (NormLe.integrable_sq ⟨(hasTransform_synth K hψ).1, le_rfl⟩) (.of_forall fun _ => sq_nonneg _)
  --> h₂ : ∫ (x : Space) in ball 0 (up_extent q), ‖synth K ψ x‖ ^ 2 ≤ ∫ (x : Space), ‖synth K ψ x‖ ^ 2
  rw [mul_pow, sq_sqrt (by positivity), ← up_sea] at h₁
  --> h₁ : -(K ^ 3 * up_sea * b ^ 2 * up_ball_error q (2 * K)) ≤ …
  simp only [← Set.indicator_mul_left, integral_indicator measurableSet_ball]
  --> ⊢ ‖(∫ (j : Space) in ball 0 (up_extent q), F j * synth K ψ j) - …‖ ≤ … ∧ …
  exact ⟨h.norm_sub_ballSum (hF.fun_mul hw) (add_nonneg hB hK)
      fun ω hω => (grows ω hω).mul (band ω hω),
    by linarith [integral_norm_synth_sq (K := K) hψ]⟩

/-- The transform of functions `G` on the spheres is near that of `F`. -/
theorem hasTransform {φ : Space → ℂ} (hK : 0 ≤ K) (hφ : FromLayers q G φ)
    (misfit : (layerSq q fun i ω => F (up_ball_radius q i • ω) - G i ω) ≤ D) :
    HasTransform K ((ball 0 (up_extent q)).indicator F) φ (up_transform_error q K B M D) := by
  rw [up_transform_error]
  --> ⊢ HasTransform K … φ (M * √(K ^ 3 * up_sea) * up_ball_error q (B + K) + √D * √(1 + K ^ 3 * up_sea * up_ball_error q (2 * K)))
  refine ⟨(memLp_indicator_ball _ hF).2, hφ.continuous, fun {ψ b} hψ hb => ?_⟩
  --> ψ : Space → ℂ;  b : ℝ;  hψ : Continuous ψ;  hb : NormLe (volume.restrict (ball 0 K)) ψ b
  --> ⊢ ‖(∫ (x : Space), (ball 0 (up_extent q)).indicator F x * synth K ψ x) - ∫ (k : Space) in ball 0 K, φ (-k) * ψ k‖ ≤ … * b
  have hG := hφ.layer
  --> hG : ∀ (i : ℕ), Continuous (G i)
  have hw : Continuous (synth K ψ) := continuous_synth hψ
  obtain ⟨rule, small⟩ := h.test_synth hF hB grows hK hψ hb
  --> rule : ‖(∫ (x : Space), (ball 0 (up_extent q)).indicator F x * synth K ψ x) - ballSum q fun x => F x * synth K ψ x‖ ≤ M * (√(K ^ 3 * up_sea) * b) * up_ball_error q (B + K)
  --> small : (layerSq q fun i ω => synth K ψ (up_ball_radius q i • ω)) ≤ (∫ (k : Space) in ball 0 K, ‖ψ k‖ ^ 2) + K ^ 3 * up_sea * b ^ 2 * up_ball_error q (2 * K)
  replace small : √(layerSq q fun i ω => synth K ψ (up_ball_radius q i • ω)) ≤
      √(1 + K ^ 3 * up_sea * up_ball_error q (2 * K)) * b := by
    rw [← sqrt_sq hb.nonneg, ← sqrt_mul' _ (sq_nonneg b)]
    --> ⊢ … ≤ √(… * b ^ 2)
    exact sqrt_le_sqrt (by linear_combination small + hb.integral_le)
  -- After the error of the rule comes the misfit, by Cauchy–Schwarz on the spheres.
  refine (norm_sub_le_via rule (le_of_eq_of_le (congrArg _ ?_)
    ((norm_sum_sphere_le (fun _ => h.ball_layer_nonneg) ?_ ?_).trans
      (mul_le_mul (sqrt_le_sqrt misfit) small (sqrt_nonneg _) (sqrt_nonneg _))))).trans_eq (by ring)
  --> ⊢ (ballSum q fun x => F x * synth K ψ x) - … = ∑ j ∈ range (up_half_size q), ↑(up_ball_layer q j) * ∫ (ω : Space), (F (up_ball_radius q j • ω) - G j ω) * synth K ψ (up_ball_radius q j • ω) ∂sphereMeasure
  · simp only [hφ.integral_mul hψ, ballSum, ← sum_sub_distrib, ← mul_sub, sub_mul]
    --> ⊢ ∑ x ∈ range (up_half_size q), ↑(up_ball_layer q x) * (∫ (ω : Space), F (up_ball_radius q x • ω) * synth K ψ (up_ball_radius q x • ω) ∂sphereMeasure - ∫ (ω : Space), G x ω * synth K ψ (up_ball_radius q x • ω) ∂sphereMeasure) = ∑ x ∈ range (up_half_size q), ↑(up_ball_layer q x) * ∫ (ω : Space), F (up_ball_radius q x • ω) * synth K ψ (up_ball_radius q x • ω) - G x ω * synth K ψ (up_ball_radius q x • ω) ∂sphereMeasure
    refine sum_congr rfl fun i _ => ?_
    --> i : ℕ;  x✝ : i ∈ range (up_half_size q)
    --> ⊢ ↑(up_ball_layer q i) * (∫ (ω : Space), F (up_ball_radius q i • ω) * synth K ψ (up_ball_radius q i • ω) ∂sphereMeasure - ∫ (ω : Space), G i ω * synth K ψ (up_ball_radius q i • ω) ∂sphereMeasure) = ↑(up_ball_layer q i) * ∫ (ω : Space), F (up_ball_radius q i • ω) * synth K ψ (up_ball_radius q i • ω) - G i ω * synth K ψ (up_ball_radius q i • ω) ∂sphereMeasure
    rw [integral_sub] <;> exact integrable_sphere (by fun_prop)
  --> ⊢ ∀ (j : ℕ), Continuous fun ω => F (up_ball_radius q j • ω) - G j ω
  all_goals fun_prop

/-- The rest of a function is the root of a small difference. If we took that difference between the
function and its table, then a misfit `ε` would cost `√ε`. So we take it between the functions `G`
and their own transform. -/
theorem integral_rest_le {φ : Space → ℝ} {U : ℕ → Space → ℝ} {M' n : ℝ} (hφ : FromLayers q G (φ ·))
    (T : IsTable p N φ U M' ρ n)
    (misfit : (layerSq q fun i ω => F (up_ball_radius q i • ω) - G i ω) ≤ D) :
    ∫ x, ‖((ball 0 (up_extent q)).indicator F - synth (up_extent p) (φ ·)) x‖ ^ 2 ≤
      up_unseen q (up_extent p) B M D (layerSq q G) n ρ (M' * aliasing p N 0) := by
  have hG := hφ.layer
  --> hG : ∀ (i : ℕ), Continuous (G i)
  have hψ := hφ.continuous.comp' continuous_neg
  -- Expand the square. The rule gives the cross term, and the table the norm of the transform.
  --> hψ : Continuous fun x => ↑(φ (-x))
  obtain ⟨rule, small⟩ := h.test_synth hF hB grows T.rule.extent_pos.le hψ
    ((T.normLe le_rfl).comp (measurePreserving_ball _ (.neg ℝ)))
  --> rule : ‖(∫ (x : Space), (ball 0 (up_extent q)).indicator F x * synth (up_extent p) (fun x => ↑(φ (-x))) x) - ballSum q fun x => F x * synth (up_extent p) (fun x => ↑(φ (-x))) x‖ ≤ M * (√(up_extent p ^ 3 * up_sea) * (n + ρ + M' * aliasing p N 0)) * up_ball_error q (B + up_extent p)
  --> small : (layerSq q fun i ω => synth (up_extent p) (fun x => ↑(φ (-x))) (up_ball_radius q i • ω)) ≤ (∫ (k : Space) in ball 0 (up_extent p), ‖↑(φ (-k))‖ ^ 2) + up_extent p ^ 3 * up_sea * (n + ρ + M' * aliasing p N 0) ^ 2 * up_ball_error q (2 * up_extent p)
  have table := neg_le_of_abs_le <| (Complex.abs_re_le_norm _).trans
    (T.overlap T (g := invert) (g' := 1) (r := 0) (by rw [invert_spec.1, norm_zero]))
  --> table : -(M' * M' * aliasing p N 0 ^ 2 + (ρ * n + n * ρ + ρ * ρ)) ≤ ((ballOverlap (up_extent p) invert 1 (fun x => ↑(φ x)) fun x => ↑(φ x)) - waveOverlap (up_half_size p) (up_half_radius p) invert 1 U U).re
  have dual := congrArg Complex.re (hφ.integral_mul (K := up_extent p) hψ)
  --> dual : (∫ (k : Space) in ball 0 (up_extent p), ↑(φ (-k)) * ↑(φ (-k))).re = (∑ i ∈ range (up_half_size q), ↑(up_ball_layer q i) * ∫ (ω : Space), G i ω * synth (up_extent p) (fun x => ↑(φ (-x))) (up_ball_radius q i • ω) ∂sphereMeasure).re
  have flip : ∫ k in ball 0 (up_extent p), φ (-k) ^ 2 = ∫ k in ball 0 (up_extent p), φ k ^ 2 :=
    (measurePreserving_ball _ (.neg ℝ)).integral_comp measurableEmbedding_neg (φ · ^ 2)
  simp only [integral_rest_eq (memLp_indicator_ball _ hF).2 hφ.continuous, up_unseen]
  have hw := continuous_synth (K := up_extent p) hψ
  --> hw : Continuous (synth (up_extent p) fun x => ↑(φ (-x)))  ⊢ (long)
  replace rule := neg_le_of_abs_le ((Complex.abs_re_le_norm _).trans rule)
  --> rule : -(… * up_ball_error q (B + up_extent p)) ≤ ((∫ (x : Space), (ball 0 (up_extent q)).indicator F x * synth (up_extent p) (fun x => ↑(φ (-x))) x) - ballSum q fun x => F x * synth (up_extent p) (fun x => ↑(φ (-x))) x).re
  --> ⊢ (long)
  simp only [T.self, ballOverlap, invert_spec, inner_zero_left, Math.cis_zero, one_mul, ← sq,
    ← Complex.ofReal_pow, integral_complex_ofReal, Complex.sub_re, Complex.ofReal_re, flip, ballSum,
    Complex.norm_real, norm_eq_abs, sq_abs, mul_comm (G _ _)] at table dual small rule ⊢
  --> table : -(M' ^ 2 * aliasing p N 0 ^ 2 + (ρ * n + n * ρ + ρ ^ 2)) ≤ (∫ (x : Space) in ball 0 (up_extent p), φ x ^ 2) - n ^ 2
  --> dual : ∫ (k : Space) in ball 0 (up_extent p), φ k ^ 2 = (∑ x ∈ range (up_half_size q), ↑(up_ball_layer q x) * ∫ (ω : Space), synth (up_extent p) (fun x => ↑(φ (-x))) (up_ball_radius q x • ω) * G x ω ∂sphereMeasure).re
  --> small : … ≤ (∫ (k : Space) in ball 0 (up_extent p), φ k ^ 2) + …
  --> rule : … ≤ ….re - (∑ x ∈ range (up_half_size q), ↑(up_ball_layer q x) * ∫ (ω : Space), F (up_ball_radius q x • ω) * synth (up_extent p) (fun x => ↑(φ (-x))) (up_ball_radius q x • ω) ∂sphereMeasure).re
  --> ⊢ (long)
  generalize synth (up_extent p) (fun k => φ (-k)) = w at *
  -- On the spheres, split the difference into the misfit of `G` and what its transform lacks.
  --> w : Space → ℂ;  hw : Continuous w
  --> dual : … = (∑ x ∈ range (up_half_size q), ↑(up_ball_layer q x) * ∫ (ω : Space), w (up_ball_radius q x • ω) * G x ω ∂sphereMeasure).re
  --> small : (layerSq q fun i ω => w (up_ball_radius q i • ω)) ≤ …
  --> rule : … ≤ (∫ (x : Space), … * w x).re - (∑ x ∈ range (up_half_size q), ↑(up_ball_layer q x) * ∫ (ω : Space), F (up_ball_radius q x • ω) * w (up_ball_radius q x • ω) ∂sphereMeasure).re
  --> ⊢ (long)
  let r := up_ball_radius q
  have e₁ := layerSq_sub_conj (q := q) (A := fun i ω => F (r i • ω)) (G := fun i ω => w (r i • ω))
    (by fun_prop) (by fun_prop)
  --> e₁ : (layerSq q fun i ω => F (r i • ω) - (starRingEnd ℂ) (w (r i • ω))) = ((layerSq q fun i ω => F (r i • ω)) + layerSq q fun i ω => w (r i • ω)) - 2 * (∑ i ∈ range (up_half_size q), ↑(up_ball_layer q i) * ∫ (ω : Space), F (r i • ω) * w (r i • ω) ∂sphereMeasure).re
  --> ⊢ (long)
  have e₂ := layerSq_sub_conj (q := q) (A := fun i ω => w (r i • ω)) (by fun_prop) hG
  --> e₂ : (layerSq q fun i ω => w (r i • ω) - (starRingEnd ℂ) (G i ω)) = (layerSq q fun i ω => w (r i • ω)) + layerSq q G - 2 * (∑ i ∈ range (up_half_size q), ↑(up_ball_layer q i) * ∫ (ω : Space), w (r i • ω) * G i ω ∂sphereMeasure).re
  --> ⊢ (long)
  have c₁ (i) : Continuous fun ω => F (r i • ω) - G i ω := by fun_prop
  have c₂ (i) : Continuous fun ω => w (r i • ω) - conj (G i ω) := by fun_prop
  have e₃ := layerSq_sub_conj (q := q) c₁ c₂
  --> e₃ : (layerSq q fun i ω => F (r i • ω) - G i ω - (starRingEnd ℂ) (w (r i • ω) - (starRingEnd ℂ) (G i ω))) = ((layerSq q fun i ω => F (r i • ω) - G i ω) + layerSq q fun i ω => w (r i • ω) - (starRingEnd ℂ) (G i ω)) - 2 * (∑ i ∈ range (up_half_size q), ↑(up_ball_layer q i) * ∫ (ω : Space), (F (r i • ω) - G i ω) * (w (r i • ω) - (starRingEnd ℂ) (G i ω)) ∂sphereMeasure).re
  --> ⊢ (long)
  simp only [map_sub, Complex.conj_conj, sub_sub_sub_cancel_right] at e₃
  --> e₃ : (layerSq q fun i ω => F (r i • ω) - (starRingEnd ℂ) (w (r i • ω))) = …  ⊢ (long)
  have cross {X} (le : (layerSq q fun i ω => w (r i • ω) - conj (G i ω)) ≤ X) :=
    neg_le_of_abs_le <| (Complex.abs_re_le_norm _).trans <|
      (norm_sum_sphere_le (fun _ => h.ball_layer_nonneg) c₁ c₂).trans
        (mul_le_mul (sqrt_le_sqrt misfit) (sqrt_le_sqrt le) (sqrt_nonneg _) (sqrt_nonneg _))
  --> cross : ∀ {X : ℝ}, (layerSq q fun i ω => w (r i • ω) - (starRingEnd ℂ) (G i ω)) ≤ X → -(√D * √X) ≤ (∑ j ∈ range (up_half_size q), ↑(up_ball_layer q j) * ∫ (ω : Space), (F (r j • ω) - G j ω) * (w (r j • ω) - (starRingEnd ℂ) (G j ω)) ∂sphereMeasure).re
  --> ⊢ (long)
  generalize hX : _ + up_extent p ^ 3 * up_sea * _ * _ = X
  --> X : ℝ
  --> hX : layerSq q G - n ^ 2 + (M' * aliasing p N 0) ^ 2 + ρ * (2 * n + ρ) + up_extent p ^ 3 * up_sea * (n + ρ + M' * aliasing p N 0) ^ 2 * up_ball_error q (2 * up_extent p) = X
  --> ⊢ ((∫ (x : Space), ‖(ball 0 (up_extent q)).indicator F x‖ ^ 2) + ∫ (k : Space) in ball 0 (up_extent p), φ k ^ 2) - 2 * (∫ (x : Space), (ball 0 (up_extent q)).indicator F x * w x).re ≤ D + (layerSq q G - n ^ 2 + (M' * aliasing p N 0) ^ 2 + ρ * (2 * n + ρ)) + 2 * (√D * √X) + M ^ 2 * up_ball_error q (2 * B) + 2 * (M * (√(up_extent p ^ 3 * up_sea) * (n + ρ + M' * aliasing p N 0)) * up_ball_error q (B + up_extent p))
  linear_combination h.integral_window_le hF hB grows + 2 * rule + misfit + table + e₃ + e₂ - e₁ +
    2 * dual + 2 * cross (X := X) (by linear_combination hX + e₂ + small + table + 2 * dual)

end IsHalfRule

end Jellium.TwoSided.Sea

end Jellium.Upper.TwoSided.Sea.Hankel

section Jellium.Upper.TwoSided.Sea.Holes

/-!
# Holes in momentum space

A hole decays slowly, so no window would do for it. But its transform is a polynomial on the Fermi
ball. That polynomial has huge coefficients, so we bound it by its norm instead, which is 1.

We tabulate each hole as if its sea had the Fermi momentum 1 (`OnGrid.isSpectrum_vector`). In a
smaller sea, two holes overlap as those would at a smaller distance (`overlap_stretch`).
-/

open MeasureTheory Real Finset Metric Numerics Jellium.Math Jellium.Kick Jellium.Dipoles
open Complex (I)
open scoped Shortcuts ComplexConjugate Polynomial

namespace Jellium.TwoSided.Sea

/-- For `s = p`, Zernike's polynomial of degree `l + 2 p` over `k ^ l`, as a function of `k²`. -/
noncomputable def jacobi (l : ℕ) : ℕ → ℕ → ℝ[X]
  | 0, s => (2 ^ s * s.factorial : ℝ)⁻¹ • (1 - .X) ^ s
  | p + 1, s => (2 * (l + p + s) + 3 : ℝ) • jacobi l p s - jacobi l p (s - 1)

/-- The radial polynomial of our orbital of degree `n`, with its norm and its sign, over `k ^ l` and
as a function of `k²`. -/
noncomputable def zernikePoly (n l : ℕ) : ℝ[X] :=
  ((-1) ^ (l / 2) * √(2 * n + 3)) • jacobi l ((n - l) / 2) ((n - l) / 2)

/-- The transform of an orbital, if the Fermi momentum is 1. -/
noncomputable def basisHat (m t i : ℕ) (k : Space) : ℝ :=
  (zernikePoly (m + up_level i) (up_ell m i)).eval (‖k‖ ^ 2) * realY (up_ell m i) m t k

/-- The transform of a vector. -/
noncomputable def vectorHat (c v t : ℕ) (k : Space) : ℝ :=
  ∑ i ∈ range (up_vector_size c v), up_vector c v i * basisHat (up_vector_order c v) t i k

/-- The same rotation, with a translation that is shorter by the factor `kF`. -/
noncomputable def shrink (kF : Fermi) (g : RigidMotion) : RigidMotion :=
  g.linearIsometryEquiv.toAffineIsometryEquiv.trans (.constVAdd ℝ Space ((kF : ℝ) • g 0))

variable {kF : Fermi} {g g' : RigidMotion} {c L N l m t i p s v : ℕ} {η : ℝ} {ω : Space}

/-! ### Stretched functions -/

theorem shrink_smul (x : Space) : shrink kF g ((kF : ℝ) • x) = (kF : ℝ) • g x := by
  simp [shrink, motion_apply g x]

theorem shrink_sub : shrink kF g 0 - shrink kF g' 0 = (kF : ℝ) • (g 0 - g' 0) := by
  simp [shrink, smul_sub]

theorem shrink_eq_self (h : (kF : ℝ) = 1) : shrink kF g = g := by
  ext1 x; /-> x : Space  ⊢ (shrink kF g) x = g x -/ simpa [h] using shrink_smul (kF := kF) x

theorem overlap_stretch {f f' : Space → ℂ} (h : f = 0 ∨ (0 : ℝ) < kF) :
    overlap g g' (kF.stretch f) (kF.stretch f') = overlap (shrink kF g) (shrink kF g') f f' := by
  obtain rfl | full := h
  --> ⊢ overlap g g' (kF.stretch 0) (kF.stretch f') = overlap (shrink kF g) (shrink kF g') 0 f'
  · simp [overlap, Fermi.stretch]
  --> full : 0 < ↑kF
  have e (g z) : (shrink kF g).symm ((kF : ℝ) • z) = (kF : ℝ) • g.symm z :=
    (shrink kF g).injective (by simp [shrink_smul])
  refine (integral_congr_ae (.of_forall fun z => ?_)).trans (integral_dilate full _).symm
  --> z : Space
  --> ⊢ kF.stretch f ((AffineIsometryEquiv.symm g) z) * kF.stretch f' ((AffineIsometryEquiv.symm g') z) = ↑kF ^ 3 • (f ((AffineIsometryEquiv.symm (shrink kF g)) (↑kF • z)) * f' ((AffineIsometryEquiv.symm (shrink kF g')) (↑kF • z)))
  simp only [e, Fermi.stretch, ← kF.root_mul_root, Complex.real_smul, Complex.ofReal_mul]
  --> ⊢ ↑kF.root * f (↑kF • (AffineIsometryEquiv.symm g) z) * (↑kF.root * f' (↑kF • (AffineIsometryEquiv.symm g') z)) = ↑kF.root * ↑kF.root * (f (↑kF • (AffineIsometryEquiv.symm g) z) * f' (↑kF • (AffineIsometryEquiv.symm g') z))
  ring

theorem waveOverlap_shrink (k : ℕ → ℝ) (U V : ℕ → Space → ℝ) :
    waveOverlap N k (shrink kF g) (shrink kF g') U V = waveOverlap N (kF * k ·) g g' U V := by
  simp only [waveOverlap, shrink_sub, real_inner_smul_left, mul_assoc, mul_left_comm (k _)]
  rfl

/-- Stretching a function shrinks its transform. -/
theorem stretch_synth (φ : Space → ℂ) :
    kF.stretch (synth 1 φ) = synth kF fun k => φ ((kF : ℝ)⁻¹ • k) / kF.root := by
  ext x
  --> x : Space  ⊢ kF.stretch (synth 1 φ) x = synth (↑kF) (fun k => φ ((↑kF)⁻¹ • k) / ↑kF.root) x
  obtain empty | full := kF.nonneg.eq_or_lt'
  --> empty : ↑kF = 0
  · simp [Fermi.stretch_eq_zero empty, synth, empty]
  --> full : 0 < ↑kF
  have h := Measure.setIntegral_comp_smul_of_pos volume
    (fun k => φ ((kF : ℝ)⁻¹ • k) * cis (inner ℝ x k)) (Metric.ball 0 1) full
  --> h : ∫ (x_1 : Space) in ball 0 1, φ ((↑kF)⁻¹ • ↑kF • x_1) * cis (inner ℝ x (↑kF • x_1)) = (↑kF ^ Module.finrank ℝ Space)⁻¹ • ∫ (x_1 : Space) in ↑kF • ball 0 1, φ ((↑kF)⁻¹ • x_1) * cis (inner ℝ x x_1)
  simp only [inv_smul_smul₀ full.ne', smul_unitBall_of_pos full, real_inner_smul_right,
    finrank_euclideanSpace_fin, ← kF.root_mul_root] at h
  --> h : ∫ (x_1 : Space) in ball 0 1, φ x_1 * cis (↑kF * inner ℝ x x_1) = (kF.root * kF.root)⁻¹ • ∫ (x_1 : Space) in ball 0 ↑kF, …
  simp only [Fermi.stretch, synth, real_inner_smul_left, h, div_mul_eq_mul_div, integral_div]
  --> ⊢ ↑kF.root * (↑(√((2 * π) ^ 3))⁻¹ * (kF.root * kF.root)⁻¹ • ∫ (x_1 : Space) in ball 0 ↑kF, φ ((↑kF)⁻¹ • x_1) * cis (inner ℝ x x_1)) = ↑(√((2 * π) ^ 3))⁻¹ * ((∫ (a : Space) in ball 0 ↑kF, φ ((↑kF)⁻¹ • a) * cis (inner ℝ x a)) / ↑kF.root)
  push_cast [Complex.real_smul]
  --> ⊢ ↑kF.root * ((↑√((2 * π) ^ 3))⁻¹ * ((↑kF.root * ↑kF.root)⁻¹ * …)) = (↑√((2 * π) ^ 3))⁻¹ * …
  field

/-! ### Zernike's polynomials -/

@[fun_prop]
theorem continuous_basisHat : Continuous (basisHat m t i) := by unfold basisHat; /-> ⊢ Continuous fun k => Polynomial.eval (‖k‖ ^ 2) (zernikePoly (m + up_level i) (up_ell m i)) * realY (up_ell m i) m t k -/ fun_prop

@[fun_prop]
theorem continuous_vectorHat : Continuous (vectorHat c v t) := by unfold vectorHat; /-> ⊢ Continuous fun k => ∑ i ∈ range (up_vector_size c v), up_vector c v i * basisHat (up_vector_order c v) t i k -/ fun_prop

/-- A power is a sum of Legendre polynomials, so we can expand any polynomial in them. -/
theorem pow_mem_span_legendre (h : p < N) :
    (· ^ p) ∈ Submodule.span ℝ (legendre '' (range N : Set ℕ)) := by
  have mem {N} (j) (h : j < N) : legendre j ∈ Submodule.span ℝ (legendre '' (range N : Set ℕ)) :=
    Submodule.subset_span ⟨j, mem_range.2 h, rfl⟩
  induction p generalizing N with
  --> h : 0 < N  ⊢ (fun x => x ^ 0) ∈ Submodule.span ℝ (legendre '' ↑(range N))
  | zero => exact mem 0 h
  | succ p ih =>
    --> ih : ∀ {N : ℕ}, p < N → (fun x => x ^ p) ∈ Submodule.span ℝ (legendre '' ↑(range N));  h : p + 1 < N
    --> ⊢ (fun x => x ^ (p + 1)) ∈ Submodule.span ℝ (legendre '' ↑(range N))
    refine (Submodule.span_le (p := .comap (LinearMap.mulRight ℝ (id : ℝ → ℝ))
      (.span ℝ (legendre '' (range N : Set ℕ))))).2 ?_ (ih p.lt_succ_self)
    --> ⊢ legendre '' ↑(range p.succ) ⊆ ↑(Submodule.comap (LinearMap.mulRight ℝ id) (Submodule.span ℝ (legendre '' ↑(range N))))
    rintro _ ⟨j, hj, rfl⟩
    --> j : ℕ;  hj : j ∈ ↑(range p.succ)
    --> ⊢ legendre j ∈ ↑(Submodule.comap (LinearMap.mulRight ℝ id) (Submodule.span ℝ (legendre '' ↑(range N))))
    rw [mem_coe, mem_range] at hj
    --> hj : j < p.succ
    refine Set.mem_of_eq_of_mem (x := legendre j * id) (funext fun x => ?_)
      (add_mem (Submodule.smul_mem _ ((j + 1) / (2 * j + 1) : ℝ) (@mem N (j + 1) (by omega)))
        (Submodule.smul_mem _ (j / (2 * j + 1) : ℝ) (mem (j - 1) (by omega))))
    --> x : ℝ
    --> ⊢ (legendre j * id) x = (((↑j + 1) / (2 * ↑j + 1)) • legendre (j + 1) + (↑j / (2 * ↑j + 1)) • legendre (j - 1)) x
    cases j <;> simp [legendre, gegenbauer]
    --> hj : n✝ + 1 < p.succ
    --> ⊢ gegenbauer 0 (n✝ + 1) x 1 * x = (↑n✝ + 1 + 1) / (2 * (↑n✝ + 1) + 1) * (((2 * ↑n✝ + 3) * x * gegenbauer 0 (n✝ + 1) x 1 - (↑n✝ + 1) * gegenbauer 0 n✝ x 1) / (↑n✝ + 2)) + (↑n✝ + 1) / (2 * (↑n✝ + 1) + 1) * gegenbauer 0 n✝ x 1
    field

/-- An inequality of Nikolskii, from the Legendre series. -/
theorem abs_eval_le_integral {q : ℝ[X]} {x : ℝ} (h : q.natDegree < N) (hx : x ^ 2 ≤ 1) :
    |q.eval x| ≤ N * (N * ∫ y in -1..1, |q.eval y|) := by
  obtain ⟨a, e⟩ := (Submodule.mem_span_image_finset_iff_exists_fun' ℝ).1 <|
    Submodule.sum_mem _
      fun i hi => Submodule.smul_mem _ (q.coeff i) (pow_mem_span_legendre (mem_range (n := N).1 hi))
  --> a : ℕ → ℝ;  e : ∑ i ∈ range N, a i • legendre i = ∑ i ∈ range N, q.coeff i • fun x => x ^ i
  replace e (y) : q.eval y = ∑ j ∈ range N, a j * legendre j y := by
    simpa [q.eval_eq_sum_range' h] using (congrFun e y).symm
  rw [e x, ← norm_eq_abs]
  --> ⊢ ‖∑ j ∈ range N, a j * legendre j x‖ ≤ ↑N * (↑N * ∫ (y : ℝ) in -1..1, |Polynomial.eval y q|)
  refine (norm_sum_le_of_le _ (n := fun _ => (N * ∫ y in -1..1, |q.eval y|) * 1) fun j hj =>
    norm_mul_le_of_le (α := ℝ) ?_ (abs_legendre_le j hx)).trans_eq (by simp)
  --> j : ℕ;  hj : j ∈ range N  ⊢ ‖a j‖ ≤ ↑N * ∫ (y : ℝ) in -1..1, |Polynomial.eval y q|
  have : a j = (j + 1 / 2) * ∫ y in -1..1, q.eval y * legendre j y := by
    simp only [e, sum_mul, mul_assoc]
    --> ⊢ a j = (↑j + 1 / 2) * ∫ (y : ℝ) in -1..1, ∑ x ∈ range N, a x * (legendre x y * legendre j y)
    rw [intervalIntegral.integral_finsetSum fun _ _ =>
      Continuous.intervalIntegrable (by fun_prop) ..]
    --> ⊢ a j = (↑j + 1 / 2) * ∑ i ∈ range N, ∫ (x : ℝ) in -1..1, a i * (legendre i x * legendre j x)
    simp [integral_legendre_mul, hj]; /-> ⊢ a j = (↑j + 2⁻¹) * (a j * (2 / (2 * ↑j + 1))) -/ field
  refine this ▸ norm_mul_le_of_le ((abs_of_nonneg (by positivity)).trans_le ?_)
    (intervalIntegral.norm_integral_le_of_norm_le (by simp) (.of_forall fun y hy => ?_)
      (q.continuous.abs.intervalIntegrable ..))
  --> ⊢ ↑j + 1 / 2 ≤ ↑N
  · linarith [show (j + 1 : ℝ) ≤ N from mod_cast mem_range.1 hj]
  --> y : ℝ;  hy : y ∈ Set.Ioc (-1) 1  ⊢ ‖Polynomial.eval y q * legendre j y‖ ≤ |Polynomial.eval y q|
  · exact (norm_mul_le_of_le le_rfl
      (abs_legendre_le j ((sq_le_sq' hy.1.le hy.2).trans_eq (one_pow 2)))).trans_eq (mul_one _)

theorem natDegree_jacobi (l p s : ℕ) : (jacobi l p s).natDegree ≤ s := by
  induction p generalizing s with
  --> ⊢ (jacobi l 0 s).natDegree ≤ s
  | zero => exact (Polynomial.natDegree_smul_le ..).trans (by compute_degree!)
  | succ p ih =>
    --> ih : ∀ (s : ℕ), (jacobi l p s).natDegree ≤ s  ⊢ (jacobi l (p + 1) s).natDegree ≤ s
    exact (Polynomial.natDegree_sub_le_of_le ((Polynomial.natDegree_smul_le ..).trans (ih s))
      (ih _)).trans (by simp)

theorem up_jacobi_eq (p s l j : ℕ) :
    up_jacobi p s l j = (jacobi l p s).eval (up_half_radius 1 j ^ 2) := by
  induction p generalizing s <;> rw [up_jacobi] <;> simp [jacobi, *, -mul_eq_mul_right_iff] <;> ring

/-- The transform of a Zernike polynomial is a single Bessel function. We start from Sonine's
integral, and `jacobi` follows the recurrence of Bessel's functions. -/
theorem integral_jacobi (h : p ≤ s) (l : ℕ) (r : ℝ) :
    ∫ k in 0..1, (jacobi l p s).eval (k ^ 2) * (k ^ (2 * l + 2) * besselRed l (k * r)) =
      r ^ (2 * p) * besselRed (l + p + s + 1) r := by
  induction p generalizing s with
  --> h : 0 ≤ s
  --> ⊢ ∫ (k : ℝ) in 0..1, Polynomial.eval (k ^ 2) (jacobi l 0 s) * … = r ^ (2 * 0) * besselRed (l + 0 + s + 1) r
  | zero => simp [jacobi, mul_assoc, integral_sonine]; /-> ⊢ (↑s.factorial)⁻¹ * (↑s.factorial * besselRed (l + s + 1) r) = besselRed (l + s + 1) r -/ field
  | succ p ih =>
    --> ih : ∀ {s : ℕ}, p ≤ s → ∫ (k : ℝ) in 0..1, Polynomial.eval (k ^ 2) (jacobi l p s) * (k ^ (2 * l + 2) * besselRed l (k * r)) = r ^ (2 * p) * besselRed (l + p + s + 1) r
    --> h : p + 1 ≤ s
    --> ⊢ ∫ (k : ℝ) in 0..1, Polynomial.eval (k ^ 2) (jacobi l (p + 1) s) * … = r ^ (2 * (p + 1)) * besselRed (l + (p + 1) + s + 1) r
    simp only [jacobi, Polynomial.eval_sub, Polynomial.eval_smul, smul_eq_mul, sub_mul, mul_assoc]
    --> ⊢ ∫ (k : ℝ) in 0..1, (2 * (↑l + ↑p + ↑s) + 3) * (Polynomial.eval (k ^ 2) (jacobi l p s) * …) - Polynomial.eval (k ^ 2) (jacobi l p (s - 1)) * (k ^ (2 * l + 2) * besselRed l (k * r)) = …
    rw [intervalIntegral.integral_sub, intervalIntegral.integral_const_mul, ih (by omega),
      ih (by omega), show l + p + (s - 1) + 1 = l + p + s by omega,
      besselRed_recurrence (l + p + s)]
    --> ⊢ (2 * (↑l + ↑p + ↑s) + 3) * (r ^ (2 * p) * besselRed (l + p + s + 1) r) - r ^ (2 * p) * ((2 * ↑(l + p + s) + 3) * besselRed (l + p + s + 1) r - r ^ 2 * besselRed (l + p + s + 2) r) = …
    · push_cast; /-> ⊢ … - r ^ (2 * p) * ((2 * (↑l + ↑p + ↑s) + 3) * besselRed (l + p + s + 1) r - r ^ 2 * besselRed (l + p + s + 2) r) = … -/ ring_nf
    --> ⊢ IntervalIntegrable (fun k => …) volume 0 1
    all_goals exact Continuous.intervalIntegrable (by fun_prop) ..

theorem integral_hole_sq {v : Orbital} (h : fermiProj kF v = v) :
    ∫ x, ‖inner ℂ (fermiVec kF x) v‖ ^ 2 = ‖v‖ ^ 2 :=
  v.norm_sq_eq ▸ integral_congr_ae ((toFun_hole h).symm.fun_comp (‖·‖ ^ 2))

theorem fermiProj_seaVector (c v t : ℕ) :
    fermiProj kF (seaVector (seaBasis kF) c v t) = seaVector (seaBasis kF) c v t := by
  simp only [seaVector, map_sum, map_smul, fermiProj_seaBasis]

namespace IsLabel

variable (h : IsLabel L m i)
include h

theorem basisHat_smul (k : ℝ) (hω : ‖ω‖ = 1) :
    basisHat m t i (k • ω) =
      (zernikePoly (m + up_level i) (up_ell m i)).eval (k ^ 2) * k ^ up_ell m i *
        realY (up_ell m i) m t ω := by
  rw [basisHat, norm_smul, hω, mul_one, norm_eq_abs, sq_abs, realY_smul h.order_le, mul_assoc]

/-- An orbital is the synthesis of its transform. -/
theorem synth_basisHat (ht : t < 2) (x : Space) :
    kF.stretch (synth 1 (basisHat m t i ·)) x = inner ℂ (fermiVec kF x) (seaBasis kF m t i) := by
  have line (k ω) := h.basisHat_smul (t := t) (ω := ω) k
  --> line : ∀ (k : ℝ) (ω : Space), ‖ω‖ = 1 → basisHat m t i (k • ω) = Polynomial.eval (k ^ 2) (zernikePoly (m + up_level i) (up_ell m i)) * k ^ up_ell m i * realY (up_ell m i) m t ω
  have hl := h.order_le
  --> hl : m ≤ up_ell m i
  rw [h.value ht, Fermi.stretch, synth, integral_ball_eq (by fun_prop) zero_le_one, revolve,
    axial, basisProfile]
  --> ⊢ ↑kF.root * (↑(√((2 * π) ^ 3))⁻¹ * ∫ (r : ℝ) in 0..1, ↑r ^ 2 * ∫ (ω : Space), ↑(basisHat m t i (r • ω)) * cis (inner ℝ (↑kF • x) (r • ω)) ∂sphereMeasure) = unitOf (m + up_level i) * ↑(seaRadial kF (m + up_level i) ‖x‖ * meridian m (up_ell m i) (colatitude x)) * ↑(azimuth m t (longitude x))
  simp only [← h.degree_eq, zernikePoly, Nat.add_sub_cancel_left,
    Nat.mul_div_right _ two_pos] at line ⊢
  --> line : ∀ (k : ℝ) (ω : Space), ‖ω‖ = 1 → basisHat m t i (k • ω) = Polynomial.eval (k ^ 2) (((-1) ^ (up_ell m i / 2) * √(2 * ↑(up_ell m i + 2 * nodes i) + 3)) • jacobi (up_ell m i) (nodes i) (nodes i)) * k ^ up_ell m i * realY (up_ell m i) m t ω
  --> ⊢ … = unitOf (up_ell m i + 2 * nodes i) * ↑(seaRadial kF (up_ell m i + 2 * nodes i) ‖x‖ * …) * ↑(azimuth m t (longitude x))
  generalize up_ell m i = l, nodes i = p at hl line
  -- Each sphere of momenta gives a Bessel function, and `integral_jacobi` is the radial integral.
  --> l p : ℕ;  hl : m ≤ l
  --> line : ∀ (k : ℝ) (ω : Space), ‖ω‖ = 1 → basisHat m t i (k • ω) = Polynomial.eval (k ^ 2) (((-1) ^ (l / 2) * √(2 * ↑(l + 2 * p) + 3)) • jacobi l p p) * k ^ l * realY l m t ω
  --> ⊢ … = unitOf (l + 2 * p) * ↑(seaRadial kF (l + 2 * p) ‖x‖ * meridian m l (colatitude x)) * ↑(azimuth m t (longitude x))
  have sphere (x : Space) (k : ℝ) :
      k ^ 2 * ∫ ω, basisHat m t i (k • ω) * cis (inner ℝ x (k • ω)) ∂sphereMeasure =
        ((jacobi l p p).eval (k ^ 2) * (k ^ (2 * l + 2) * besselRed l (k * ‖x‖)) : ℝ) *
          (4 * π * √(2 * (l + 2 * p : ℕ) + 3) * unitOf l * realY l m t x) := by
    rw [integral_congr_ae (ae_sphere.mono fun ω hω => by
        --> ω : Space;  hω : ‖ω‖ = 1  ⊢ ↑(basisHat m t i (k • ω)) * cis (inner ℝ x (k • ω)) = ?m.298 ω
        beta_reduce
        rw [line k ω hω, Complex.ofReal_mul, mul_assoc, mul_comm _ (cis _), real_inner_smul_right,
          ← real_inner_smul_left]),
      integral_const_mul, integral_cis_mul_realY hl, realY_smul hl, ← besselRed_abs l (k * _),
      I_pow_eq_unitOf, abs_mul, abs_norm, norm_smul, norm_eq_abs]
    --> ⊢ ↑k ^ 2 * (↑(Polynomial.eval (k ^ 2) (((-1) ^ (l / 2) * √(2 * ↑(l + 2 * p) + 3)) • jacobi l p p) * k ^ l) * (4 * ↑π * ((-1) ^ (l / 2) * unitOf l) * ↑(besselRed l (|k| * ‖x‖)) * ↑(k ^ l * realY l m t x))) = ↑(… * (k ^ (2 * l + 2) * besselRed l (|k| * ‖x‖))) * …
    push_cast [Polynomial.eval_smul, smul_eq_mul]
    --> ⊢ ↑k ^ 2 * ((-1) ^ (l / 2) * ↑√(2 * (↑l + 2 * ↑p) + 3) * ↑(Polynomial.eval (k ^ 2) (jacobi l p p)) * ↑k ^ l * (… * (↑k ^ l * ↑(realY l m t x)))) = ↑(Polynomial.eval (k ^ 2) (jacobi l p p)) * (↑k ^ (2 * l + 2) * ↑(besselRed l (|k| * ‖x‖))) * (4 * ↑π * ↑√(2 * (↑l + 2 * ↑p) + 3) * unitOf l * ↑(realY l m t x))
    obtain e | e := neg_one_pow_eq_or ℂ (l / 2) <;> rw [e] <;> ring
  have Y := congrArg (realY l m t) (polar_coordinates x)
  --> Y : realY l m t (‖x‖ • bearing (colatitude x) (longitude x)) = realY l m t x
  rw [realY_smul hl, realY_bearing] at Y
  --> Y : ‖x‖ ^ l * (meridian m l (colatitude x) * azimuth m t (longitude x)) = realY l m t x
  simp only [sphere, intervalIntegral.integral_mul_const, intervalIntegral.integral_ofReal]
  --> ⊢ ↑kF.root * (↑(√((2 * π) ^ 3))⁻¹ * (↑(∫ (x_1 : ℝ) in 0..1, Polynomial.eval (x_1 ^ 2) (jacobi l p p) * (x_1 ^ (2 * l + 2) * besselRed l (x_1 * ‖↑kF • x‖))) * (4 * ↑π * ↑√(2 * ↑(l + 2 * p) + 3) * unitOf l * ↑(realY l m t (↑kF • x))))) = …
  rw [integral_jacobi le_rfl, seaRadial, zernikeRadial_eq_pow, realY_smul hl,
    norm_smul_of_nonneg kF.nonneg, ← Y, mul_div_right_comm, sqrt_mul (x := 2 / π) (by positivity),
    sqrt_two_div_pi, add_assoc l, ← two_mul]
  --> ⊢ ↑kF.root * (↑(√((2 * π) ^ 3))⁻¹ * (↑((↑kF * ‖x‖) ^ (2 * p) * besselRed (l + 2 * p + 1) (↑kF * ‖x‖)) * (… * ↑(↑kF ^ l * (‖x‖ ^ l * (meridian m l (colatitude x) * azimuth m t (longitude x))))))) = unitOf (l + 2 * p) * ↑(kF.root * ((√((2 * π) ^ 3))⁻¹ * (4 * π) * √(2 * ↑(l + 2 * p) + 3) * ((↑kF * ‖x‖) ^ (l + 2 * p) * besselRed (l + 2 * p + 1) (↑kF * ‖x‖))) * meridian m l (colatitude x)) * ↑(azimuth m t (longitude x))
  push_cast [unitOf, Nat.add_mul_mod_self_left]
  ring

theorem norm_eq (hk : (0 : ℝ) < kF) (ht : t < up_copies m) : ‖seaBasis kF m t i‖ = 1 := by
  rw [norm_eq_sqrt_re_inner (𝕜 := ℂ), h.inner_eq hk h ht ht]; /-> ⊢ √(RCLike.re (if (m = m ∧ t = t) ∧ i = i then 1 else 0)) = 1 -/ simp

/-- Along a ray, `k` times the transform of an orbital is a harmonic times a polynomial of norm 1,
whose degree limits its growth. The constant is 6 for the one times 300 for the other. -/
theorem hasExpType_basisHat (hη : 0 < η) (hL : L ≤ 99) (ht : t < up_copies m) (hω : ‖ω‖ = 1) :
    HasExpType η L 1800 fun θ => cos θ * basisHat m t i (cos θ • ω) := by
  obtain ⟨t₂, t₀⟩ := lt_copies_iff.1 ht
  --> t₂ : t < 2;  t₀ : m = 0 → t = 0
  have ⟨_, hl, _, _⟩ := h
  --> degree_lt✝ : m + up_level i < L;  hl : m ≤ up_ell m i
  --> degree_eq✝ : up_ell m i + 2 * nodes i = m + up_level i
  --> index_eq✝ : up_labels (up_level i) + nodes i = i
  obtain ⟨q, degree, even, e⟩ :
      ∃ q : ℝ[X], q.natDegree ≤ L ∧ (∀ k, q.eval (-k) ^ 2 = q.eval k ^ 2) ∧
        ∀ k ω, ‖ω‖ = 1 → k * basisHat m t i (k • ω) = q.eval k * realY (up_ell m i) m t ω := by
    refine ⟨(zernikePoly (m + up_level i) (up_ell m i)).expand ℝ 2 * .X ^ (up_ell m i + 1),
      Polynomial.natDegree_mul_le.trans ?_, fun k => by simp [mul_pow, pow_right_comm _ (_ + 1) 2],
      fun k ω hω => by simp [h.basisHat_smul k hω]; /-> hω✝ : ‖ω✝‖ = 1;  k : ℝ  ⊢ k * (Polynomial.eval (k ^ 2) (zernikePoly (m + up_level i) (up_ell m i)) * k ^ up_ell m i * realY (up_ell m i) m t ω) = Polynomial.eval (k ^ 2) (zernikePoly (m + up_level i) (up_ell m i)) * k ^ (up_ell m i + 1) * realY (up_ell m i) m t ω -/ ring⟩
    --> ⊢ ((Polynomial.expand ℝ 2) (zernikePoly (m + up_level i) (up_ell m i))).natDegree + (Polynomial.X ^ (up_ell m i + 1)).natDegree ≤ L
    have : (zernikePoly (m + up_level i) (up_ell m i)).natDegree ≤ _ :=
      (Polynomial.natDegree_smul_le ..).trans (natDegree_jacobi ..)
    --> this : (zernikePoly (m + up_level i) (up_ell m i)).natDegree ≤ (m + up_level i - up_ell m i) / 2
    rw [Polynomial.natDegree_expand, Polynomial.natDegree_X_pow]
    --> ⊢ (zernikePoly (m + up_level i) (up_ell m i)).natDegree * 2 + (up_ell m i + 1) ≤ L
    omega
  -- The orbital and its harmonic are normalised, and so the radial polynomial is too.
  have one : ∫ k in 0..1, q.eval k ^ 2 = 1 := by
    have := integral_ball_eq (f := fun k => (‖(basisHat m t i k : ℂ)‖ ^ 2 : ℝ))
      (by fun_prop) zero_le_one
    --> this : ∫ (x : Space) in ball 0 1, ↑(‖↑(basisHat m t i x)‖ ^ 2) = ∫ (r : ℝ) in 0..1, ↑r ^ 2 * ∫ (ω : Space), ↑(‖↑(basisHat m t i (r • ω))‖ ^ 2) ∂sphereMeasure
    rw [integral_complex_ofReal, ← integral_norm_synth_sq (by fun_prop),
      ← Fermi.stretch_eq_self (f := synth _ _) fermi_zero] at this
    --> this : ↑(∫ (x : Space), ‖(fermi 0).stretch (synth 1 fun x => ↑(basisHat m t i x)) x‖ ^ 2) = …
    simp only [h.synth_basisHat t₂, integral_hole_sq (fermiProj_seaBasis ..),
      h.norm_eq (fermi_pos up_spins_pos) ht, one_pow, integral_complex_ofReal, ← Complex.ofReal_pow,
      ← Complex.ofReal_mul, Complex.norm_real, intervalIntegral.integral_ofReal, Complex.ofReal_inj,
      norm_eq_abs, sq_abs] at this
    --> this : 1 = ∫ (x : ℝ) in 0..1, x ^ 2 * ∫ (x_1 : Space), basisHat m t i (x • x_1) ^ 2 ∂sphereMeasure
    refine .trans (intervalIntegral.integral_congr fun k _ => ?_) this.symm
    --> k : ℝ;  x✝ : k ∈ Set.uIcc 0 1
    --> ⊢ Polynomial.eval k q ^ 2 = k ^ 2 * ∫ (x : Space), basisHat m t i (k • x) ^ 2 ∂sphereMeasure
    rw [← integral_const_mul,
      integral_congr_ae (ae_sphere.mono fun ω hω => by
        --> hω✝ : ‖ω✝‖ = 1  ⊢ k ^ 2 * basisHat m t i (k • ω) ^ 2 = ?m.459 ω
        beta_reduce; rw [← mul_pow, e k ω hω, mul_pow, sq (realY ..)]),
      integral_const_mul, integral_realY_mul hl hl t₂ t₂, ite_eq_left ⟨rfl, rfl, rfl, t₀⟩, mul_one]
  -- A polynomial of limited degree can't be much larger at a point than it is on average.
  have le (θ) : ‖((q.eval (cos θ) : ℝ) : ℂ)‖ ≤ 300 := by
    have := abs_eval_le_integral (q := q ^ 2) (N := 200) (by rw [q.natDegree_pow]; /-> ⊢ 2 * q.natDegree < 200 -/ omega)
      (cos_sq_le_one θ)
    --> this : |Polynomial.eval (cos θ) (q ^ 2)| ≤ ↑200 * (↑200 * ∫ (y : ℝ) in -1..1, |Polynomial.eval y (q ^ 2)|)
    rw [← intervalIntegral.integral_add_adjacent_intervals
        ((q ^ 2).continuous.abs.intervalIntegrable _ (-0))
        ((q ^ 2).continuous.abs.intervalIntegrable ..),
      ← intervalIntegral.integral_comp_neg] at this
    --> this : |Polynomial.eval (cos θ) (q ^ 2)| ≤ ↑200 * (↑200 * ((∫ (x : ℝ) in 0..1, |Polynomial.eval (-x) (q ^ 2)|) + ∫ (x : ℝ) in -0..1, |Polynomial.eval x (q ^ 2)|))
    simp only [Polynomial.eval_pow, abs_sq, even, neg_zero, one] at this
    --> this : Polynomial.eval (cos θ) q ^ 2 ≤ ↑200 * (↑200 * (1 + 1))
    exact (Complex.norm_real _).trans_le (abs_le_of_sq_le_sq (this.trans (by norm_num)) (by simp))
  exact (((HasExpType.of_polynomial (c := 1) (m := 0) hη degree (by simp) le).const_mul
    (norm_realY_le (t := t) hl (by omega) hω)).mono (by simp) (by norm_num)).congr fun θ => by
      --> θ : ℝ
      --> ⊢ ↑(realY (up_ell m i) m t ω) * ↑(Polynomial.eval (cos θ) q) = ↑(cos θ) * ↑(basisHat m t i (cos θ • ω))
      rw [mul_comm, ← Complex.ofReal_mul, ← e _ ω hω, Complex.ofReal_mul]

end IsLabel

namespace OnGrid

variable (H : OnGrid c 0)
include H

/-- A vector is the synthesis of its transform. -/
theorem synth_vectorHat (ht : t < 2) (x : Space) :
    kF.stretch (synth 1 (vectorHat c v t ·)) x =
      inner ℂ (fermiVec kF x) (seaVector (seaBasis kF) c v t) := by
  simp only [Fermi.stretch, synth, vectorHat, Complex.ofReal_sum, sum_mul, Complex.ofReal_mul,
    mul_assoc]
  --> ⊢ ↑kF.root * (↑(√((2 * π) ^ 3))⁻¹ * ∫ (k : Space) in ball 0 1, ∑ x_1 ∈ range (up_vector_size c v), ↑(up_vector c v x_1) * (↑(basisHat (up_vector_order c v) t x_1 k) * cis (inner ℝ (↑kF • x) k))) = …
  rw [seaVector, inner_sum, integral_finsetSum _ fun _ _ => integrableOn_ball (by fun_prop),
    mul_sum, mul_sum]
  --> ⊢ ∑ i ∈ range (up_vector_size c v), ↑kF.root * (↑(√((2 * π) ^ 3))⁻¹ * ∫ (a : Space) in ball 0 1, ↑(up_vector c v i) * (↑(basisHat (up_vector_order c v) t i a) * cis (inner ℝ (↑kF • x) a))) = ∑ i ∈ range (up_vector_size c v), inner ℂ (fermiVec (↑kF) x) (↑(up_vector c v i) • seaBasis kF (up_vector_order c v) t i)
  exact sum_congr rfl fun i hi => by
    --> i : ℕ;  hi : i ∈ range (up_vector_size c v)
    --> ⊢ ↑kF.root * (↑(√((2 * π) ^ 3))⁻¹ * ∫ (a : Space) in ball 0 1, ↑(up_vector c v i) * (↑(basisHat (up_vector_order c v) t i a) * cis (inner ℝ (↑kF • x) a))) = inner ℂ (fermiVec (↑kF) x) (↑(up_vector c v i) • seaBasis kF (up_vector_order c v) t i)
    rw [inner_smul_right, ← (H.label (mem_range.1 hi)).synth_basisHat ht, integral_const_mul,
      Fermi.stretch, synth]
    --> ⊢ ↑kF.root * (↑(√((2 * π) ^ 3))⁻¹ * (↑(up_vector c v i) * ∫ (a : Space) in ball 0 1, … * cis (inner ℝ (↑kF • x) a))) = ↑(up_vector c v i) * (↑kF.root * (↑(√((2 * π) ^ 3))⁻¹ * ∫ (k : Space) in ball 0 1, ↑(basisHat (up_vector_order c v) t i k) * cis (inner ℝ (↑kF • x) k)))
    ring

/-- An empty sea has no vectors. -/
theorem synth_eq_zero_or_pos : synth 1 (vectorHat c v t ·) = 0 ∨ (0 : ℝ) < seaOf c :=
  (H.filled H.areMatrices.le_outer).imp_left fun e => by
    --> ⊢ (synth 1 fun x => ↑(vectorHat c v t x)) = 0
    ext; /-> x✝ : Space  ⊢ synth 1 (fun x => ↑(vectorHat c v t x)) x✝ = 0 x✝ -/ simp [synth, vectorHat, up_vector_size, up_sector, e, up_labels]

/-- **A table `u` of a hole has no error but its rounding.** -/
theorem isSpectrum_vector (u : ℕ → ℕ → ℝ) (hK : up_extent 1 = 1) (hm : m = up_vector_order c v)
    (ht : t < up_copies m) :
    IsSpectrum 1 (up_most 0) (synth 1 (vectorHat c v t ·)) (wave m t (up_degrees c) u)
      (1800 * up_vector_mass c v) √(∑ j ∈ range (up_half_size 1), ∑ l ∈ range (up_degrees c - m),
        (∑ p ∈ range ((up_degrees c + 1 - (m + l)) / 2),
            up_vector c v (up_labels (m + l + 2 * p - m) + p) * up_zernike_wave (m + l) j p -
          u (m + l) j) ^ 2)
      √(∑ j ∈ range (up_half_size 1), ∑ l ∈ range (up_degrees c - m), u (m + l) j ^ 2) 0 := by
  let T (k : ℝ) (i n l) := up_vector c v i * ((zernikePoly n l).eval (k ^ 2) * k ^ l)
  let V (l k) := ∑ p ∈ range ((up_degrees c + 1 - (m + l)) / 2),
    T k (up_labels (m + l + 2 * p - m) + p) (m + l + 2 * p) (m + l)
  subst hm
  --> ht : t < up_copies (up_vector_order c v)  ⊢ (long)
  rw [← hK]
  refine ⟨vectorHat c v t, 0, _, hasTransform_synth _ (by fun_prop),
    .of_waves V H.momentum
      (by simp) ht (by fun_prop) (fun k ω hω => ?_) (le_of_eq ?_) fun ω hω => ?_,
    zero_add _, by simp⟩
  --> k : ℝ;  ω : Space;  hω : ‖ω‖ = 1
  --> ⊢ vectorHat c v t (k • ω) = ∑ l ∈ range (up_degrees c - up_vector_order c v), V l k * realY (up_vector_order c v + l) (up_vector_order c v) t ω
  · refine (sum_congr rfl fun i hi => ?_).trans ((sum_labels H.degrees_le
      fun i n l => T k i n l * realY l (up_vector_order c v) t ω).trans ?_)
    --> i : ℕ;  hi : i ∈ range (up_vector_size c v)
    --> ⊢ up_vector c v i * basisHat (up_vector_order c v) t i (k • ω) = T k i (up_vector_order c v + up_level i) (up_ell (up_vector_order c v) i) * realY (up_ell (up_vector_order c v) i) (up_vector_order c v) t ω
    · rw [(H.label (mem_range.1 hi)).basisHat_smul k hω, ← mul_assoc]
    --> ⊢ ∑ n ∈ range (up_degrees c), ∑ p ∈ range ((n + 2 - up_vector_order c v) / 2), T k (up_labels (n - up_vector_order c v) + p) n (n - 2 * p) * realY (n - 2 * p) (up_vector_order c v) t ω = …
    simp only [V, sum_mul, sum_sigma']
    generalize up_vector_order c v = m
    --> ⊢ ∑ x ∈ (range (up_degrees c)).sigma fun a => range ((a + 2 - m) / 2), T k (up_labels (x.fst - m) + x.snd) x.fst (x.fst - 2 * x.snd) * realY (x.fst - 2 * x.snd) m t ω = ∑ x ∈ (range (up_degrees c - m)).sigma fun a => range ((up_degrees c + 1 - (m + a)) / 2), T k (up_labels (m + x.fst + 2 * x.snd - m) + x.snd) (m + x.fst + 2 * x.snd) (m + x.fst) * realY (m + x.fst) m t ω
    refine .symm (sum_nbij' (fun x => ⟨m + x.1 + 2 * x.2, x.2⟩)
        (fun x => ⟨x.1 - 2 * x.2 - m, x.2⟩) ?_ ?_ ?_ ?_ ?_) <;>
      rintro ⟨a, p⟩ <;> simp <;> omega
  · simp [V, T, up_zernike_wave, zernikePoly, up_jacobi_eq, up_wave_number, mul_sum,
      mul_left_comm (up_vector ..)]
  --> ω : Space;  hω : ‖ω‖ = 1
  --> ⊢ HasExpType (up_half_eta 1) (↑(up_most 0)) (1800 * up_vector_mass c v) fun θ => ↑(up_extent 1 * cos θ) * ↑(vectorHat c v t ((up_extent 1 * cos θ) • ω))
  · have hη := H.momentum.eta_pos
    --> hη : 0 < up_half_eta (2 * 0 + 1)
    refine ((HasExpType.sum hη fun i hi => ((H.label (mem_range.1 hi)).hasExpType_basisHat hη
      (H.degrees_le.trans H.orbitals.2.1) ht hω).real_mul (up_vector c v i)).mono
      (mod_cast H.degrees_le) (by rw [← sum_mul, mul_comm]; rfl)).congr fun θ => ?_
    --> θ : ℝ
    --> ⊢ ∑ i ∈ range (up_sector c (up_vector_order c v)), ↑(up_vector c v i) * (↑(cos θ) * ↑(basisHat (up_vector_order c v) t i (cos θ • ω))) = …
    simp [hK, vectorHat, mul_sum, mul_left_comm, up_vector_size]

end OnGrid

end Jellium.TwoSided.Sea

end Jellium.Upper.TwoSided.Sea.Holes

section Jellium.Upper.TwoSided.Sea.Gradient

/-!
# The gradient of the angle of a kick

It is the displacement from an end, times the derivative of a series. The Gaussian envelope of the
second factor pays for the growth of the first.

This file reads `Gradients.py`, and its results are `OnGrid.isProfile_gradient` and
`OnGrid.fades_gradient`.
-/

open MeasureTheory Real Numerics Jellium.Math Jellium.Kick
open Jellium.Growth (derived)
open scoped Shortcuts ComplexConjugate

namespace Jellium.TwoSided.Sea

/-- Half the gradient of series `s` about the point `z`: along the axis (`m = 0`), or across it. -/
noncomputable def halfGradient (s m : ℕ) (z r θ : ℝ) : ℝ :=
  (if m = 0 then r * cos θ - z else r * sin θ) * up_derived_at 1 s (gapSq z r θ)

/-- `halfGradient` at a complex point. -/
noncomputable def complexGradient (s m : ℕ) (z : ℝ) (r θ : ℂ) : ℂ :=
  (if m = 0 then r * θ.cos - z else r * θ.sin) *
    (derived 1 s).ofSq (r ^ 2 - 2 * z * (r * θ.cos) + z ^ 2)

/-- Half the gradient of the angle of the kick. -/
noncomputable def gradientProfile (c m : ℕ) (r θ : ℝ) : ℝ :=
  halfGradient (c % 2) m (up_offset c) r θ - halfGradient (c % 2) m (-up_offset c) r θ

variable {c kind q b s m L : ℕ} {Y z κ slope : ℝ}

theorem ofReal_halfGradient (r θ : ℝ) : halfGradient s m z r θ = complexGradient s m z r θ := by
  cases m <;> simp [halfGradient, complexGradient, Kinetic.up_derived_at_eq, gapSq]

theorem derived_bearing (r θ φ : ℝ) :
    (derived 1 s).eval (r • bearing θ φ - onAxis z) = up_derived_at 1 s (gapSq z r θ) := by
  rw [← Kinetic.up_derived_at_norm_sq, norm_sub_onAxis]

theorem differentiable_complexGradient : Differentiable ℂ (complexGradient s m z).uncurry := by
  unfold complexGradient; /-> ⊢ Differentiable ℂ (Function.uncurry fun r θ => (if m = 0 then r * Complex.cos θ - ↑z else r * Complex.sin θ) * (derived 1 s).ofSq (r ^ 2 - 2 * ↑z * (r * Complex.cos θ) + ↑z ^ 2)) -/ split_ifs <;> fun_prop

/-- The gradient has a linear factor, for which we give up `κ` of the Gaussian's rate. -/
theorem GapInTube.norm_gradient_le {r θ : ℂ} (h : GapInTube Y z r θ) (hl : slope ∈ Set.Ioo 0 1)
    (hκ : κ ∈ Set.Ioc 0 (up_bell_rate s slope)) {η : ℝ} (hη : |θ.im| ≤ η) :
    ‖complexGradient s m z r θ‖ ≤ exp η * up_gradient_height s slope Y κ *
      exp (-(up_bell_rate s slope - κ) * (r ^ 2 - 2 * z * (r * θ.cos) + z ^ 2).re) := by
  obtain ⟨x, y, ⟨square, hy⟩, radial, polar⟩ := h
  --> x y : ℝ;  square : IsSquareOf (r ^ 2 - 2 * ↑z * (r * Complex.cos θ) + ↑z ^ 2) x y;  hy : |y| ≤ Y
  --> radial : ‖r - ↑z * Complex.cos θ‖ ≤ x + Y;  polar : ‖↑z * Complex.sin θ‖ ≤ x + Y
  have hc := (norm_cos_le_exp θ).trans (exp_le_exp.2 hη)
  --> hc : ‖Complex.cos θ‖ ≤ rexp η
  have hs := (norm_sin_le_exp θ).trans (exp_le_exp.2 hη)
  -- The displacement is a complex rotation of the two components that `GapInTube` bounds.
  --> hs : ‖Complex.sin θ‖ ≤ rexp η
  have side : ‖if m = 0 then r * θ.cos - z else r * θ.sin‖ ≤ (x + Y) * exp η + (x + Y) * exp η := by
    split_ifs
    --> h✝ : m = 0  ⊢ ‖r * Complex.cos θ - ↑z‖ ≤ (x + Y) * rexp η + (x + Y) * rexp η
    · exact (congrArg _ (by linear_combination z * θ.sin_sq_add_cos_sq)).trans_le
        (norm_sub_le_of_le (norm_mul_le_of_le radial hc) (norm_mul_le_of_le polar hs))
    --> h✝ : ¬m = 0  ⊢ ‖r * Complex.sin θ‖ ≤ (x + Y) * rexp η + (x + Y) * rexp η
    · exact (congrArg _ (by ring)).trans_le
        (norm_add_le_of_le (norm_mul_le_of_le radial hs) (norm_mul_le_of_le polar hc))
  obtain ⟨Y₀, κ₀, l₀⟩ := And.intro ((abs_nonneg _).trans hy) (And.intro hκ.1 hl.1)
  -- A linear function is below a multiple of `exp (κ x²)`.
  --> Y₀ : 0 ≤ Y;  κ₀ : 0 < κ;  l₀ : 0 < slope
  have paid : x + Y + (x + Y) ≤ (2 * Y + 1 / √κ) * exp (κ * x ^ 2) := by
    have : 2 * x ≤ exp (κ * x ^ 2) / √κ := (le_div_iff₀ (sqrt_pos.2 κ₀)).2 <| by
      --> ⊢ 2 * x * √κ ≤ rexp (κ * x ^ 2)
      linear_combination add_one_le_exp (κ * x ^ 2) + sq_nonneg (√κ * x - 1) + x ^ 2 * sq_sqrt κ₀.le
    linear_combination this + 2 * Y * one_le_exp (by positivity : 0 ≤ κ * x ^ 2)
  have := (derived 1 s).zero_le_height hl
  --> this : 0 ≤ (derived 1 s).height slope
  grw [complexGradient, norm_mul, side, ← add_mul, paid, (derived 1 s).norm_ofSq_le square hl]
  --> ⊢ (2 * Y + 1 / √κ) * rexp (κ * x ^ 2) * rexp η * ((derived 1 s).height slope * rexp ((y ^ 2 / slope - slope * x ^ 2) / (2 * (derived 1 s).width ^ 2))) ≤ …
  calc _ = exp η * ((2 * Y + 1 / √κ) * (derived 1 s).height slope *
        exp (y ^ 2 / slope / (2 * up_series_width s ^ 2))) *
          exp (-(up_bell_rate s slope - κ) * x ^ 2) := by
        simp only [neg_sub, sub_mul, sub_div, exp_sub, up_bell_rate, derived]; /-> ⊢ … * ({ size := up_series_size s, width := up_series_width s, coeff := up_derived 1 s }.height slope * (… / rexp (slope * x ^ 2 / (2 * up_series_width s ^ 2)))) = rexp η * ((2 * Y + 1 / √κ) * { size := up_series_size s, width := up_series_width s, coeff := up_derived 1 s }.height slope * rexp (y ^ 2 / slope / (2 * up_series_width s ^ 2))) * (rexp (κ * x ^ 2) / rexp (slope / (2 * up_series_width s ^ 2) * x ^ 2)) -/ ring_nf
    _ ≤ _ := by
      grw [(abs_le.1 hy).elim sq_le_sq', square.1]
      --> ⊢ rexp η * (… * rexp (Y ^ 2 / slope / (2 * up_series_width s ^ 2))) * … ≤ … * rexp (-(up_bell_rate s slope - κ) * (x ^ 2 - y ^ 2))
      exact mul_le_mul_of_nonneg_left (exp_le_exp.2 (by linear_combination y ^ 2 * hκ.2))
        (by positivity)

theorem IsHalfRule.gradient_eq (h : IsHalfRule q) (hb : b < up_half_size q) (r : ℝ) :
    up_grid_gradient c m r (up_half_node q b) = gradientProfile c m r (up_half_angle q b) := by
  simp only [up_grid_gradient, gradientProfile, halfGradient, gapSq, ← h.cos_angle hb, ← sin_sq,
    sqrt_sq (h.sin_angle_pos hb).le]

namespace OnGrid

variable (H : OnGrid c kind)
include H

/-- The growth of the gradient at complex radii and angles. -/
theorem isProfile_gradient (hm : m < 2) (hl : slope ∈ Set.Ioo 0 1) :
    FitsGrid c kind L m 0 (up_gradient_growth c kind slope) (gradientProfile c m · ·) := by
  let G := complexGradient (c % 2) m
  refine H.of_gaps (G (up_offset c) - G (-up_offset c)) (fun r θ hθ gap => ?_)
    (differentiable_complexGradient.sub differentiable_complexGradient)
    (by simp [G, gradientProfile, ofReal_halfGradient]) (fun r θ => ?_) fun α => ?_
  --> r θ : ℂ;  hθ : |θ.im| ≤ up_polar_eta c kind
  --> gap : ∀ (z : ℝ), |z| = |up_offset c| → GapInTube (up_ball_strip (2 * kind)) z r θ
  --> ⊢ ‖(G (up_offset c) - G (-up_offset c)) r θ‖ ≤ up_gradient_growth c kind slope
  · have one (z hz) := (gap z hz).norm_gradient_le (m := m) hl
      ⟨up_bell_rate_pos (H.width_pos c) hl, le_rfl⟩ hθ
    --> one : ∀ (z : ℝ), |z| = |up_offset c| → ‖complexGradient (c % 2) m z r θ‖ ≤ rexp (up_polar_eta c kind) * up_gradient_height (c % 2) slope (up_ball_strip (2 * kind)) (up_bell_rate (c % 2) slope) * rexp (-(up_bell_rate (c % 2) slope - up_bell_rate (c % 2) slope) * (r ^ 2 - 2 * ↑z * (r * Complex.cos θ) + ↑z ^ 2).re)
    exact (norm_sub_le_of_le (one _ rfl) (one _ (abs_neg _))).trans_eq
      (by simp [up_gradient_growth, two_mul])
  --> r θ : ℝ  ⊢ ↑(gradientProfile c m (-r) θ) = (starRingEnd ℂ) ↑(gradientProfile c m r θ)
  · rw [Complex.conj_ofReal, Complex.ofReal_inj]
    --> ⊢ gradientProfile c m (-r) θ = gradientProfile c m r θ
    cases m <;> simp [gradientProfile, halfGradient, gapSq] <;> ring
  --> α : ℝ
  --> ⊢ ∃ F, Continuous F ∧ ∀ (r θ φ : ℝ), F (r • bearing θ φ) = ↑(gradientProfile c m r θ) * ↑(cos (↑m * φ + α))
  · let F (z : ℝ) (x : Space) := ((1 - m) * (x 2 - z) * cos α + m * (x 0 * cos α - x 1 * sin α)) *
      (derived 1 (c % 2)).eval (x - onAxis z)
    refine ⟨fun x => (F (up_offset c) x - F (-up_offset c) x : ℝ), by fun_prop, fun r θ φ => ?_⟩
    --> r θ φ : ℝ  ⊢ (fun x => ↑(F (up_offset c) x - F (-up_offset c) x)) (r • bearing θ φ) = …
    simp only [F, derived_bearing, gradientProfile, halfGradient]
    interval_cases m <;> simp [bearing, Complex.cos_add] <;> ring

/-- The gradient is below a slightly wider Gaussian. -/
theorem underBell (m : ℕ) :
    letI l := up_fade_slope (c % 2); letI a := up_bell_rate (c % 2) l
    UnderBell (halfGradient (c % 2) m · · ·) (up_gradient_height (c % 2) l 0 (a / 100))
      (a - a / 100) := by
  have hl := H.problems.1 (c % 2) (by omega)
  --> hl : up_fade_slope (c % 2) ∈ Set.Ioo 0 1
  have pos := up_bell_rate_pos (H.width_pos c) hl
  --> pos : 0 < up_bell_rate (c % 2) (up_fade_slope (c % 2))
  have lt := div_lt_self pos (by norm_num : (1 : ℝ) < 100)
  --> lt : up_bell_rate (c % 2) (up_fade_slope (c % 2)) / 100 < up_bell_rate (c % 2) (up_fade_slope (c % 2))
  have le (z r θ : ℝ) :=
    (gapInTube (z := z) (r := r) (θ := θ) (by simp) abs_zero.le).norm_gradient_le (m := m)
      (η := 0) hl ⟨by positivity, lt.le⟩ (by simp)
  --> le : ∀ (z r θ : ℝ), ‖complexGradient (c % 2) m z ↑r ↑θ‖ ≤ rexp 0 * up_gradient_height (c % 2) (up_fade_slope (c % 2)) 0 (up_bell_rate (c % 2) (up_fade_slope (c % 2)) / 100) * rexp (-(up_bell_rate (c % 2) (up_fade_slope (c % 2)) - up_bell_rate (c % 2) (up_fade_slope (c % 2)) / 100) * (↑r ^ 2 - 2 * ↑z * (↑r * Complex.cos ↑θ) + ↑z ^ 2).re)
  have gap (z r θ : ℝ) : (r ^ 2 - 2 * z * (r * Complex.cos θ) + z ^ 2).re = gapSq z r θ := by
    norm_cast
  simp only [gap, exp_zero, one_mul, ofReal_halfGradient] at le ⊢
  --> le : ∀ (z r θ : ℝ), ‖complexGradient (c % 2) m z ↑r ↑θ‖ ≤ … * rexp (… * gapSq z r θ)
  --> ⊢ UnderBell (fun x1 x2 x3 => complexGradient (c % 2) m x1 ↑x2 ↑x3) … …
  have cont (z) := (differentiable_complexGradient (s := c % 2) (m := m) (z := z)).continuous
  --> cont : ∀ (z : ℝ), Continuous (Function.uncurry (complexGradient (c % 2) m z))
  exact ⟨sub_pos.2 lt, by fun_prop, le⟩

/-- The `L²` tail of the gradient. -/
theorem fades_gradient (R : ℝ) : Fades R (gradientProfile c m · ·) (up_gradient_fade c R) := by
  have one := (H.underBell m).fades R
  --> one : ∀ (z : ℝ), Fades R (fun x2 x3 => ↑(halfGradient (c % 2) m z x2 x3)) (up_gradient_height (c % 2) (up_fade_slope (c % 2)) 0 (up_bell_rate (c % 2) (up_fade_slope (c % 2)) / 100) * up_bell_fade (up_bell_rate (c % 2) (up_fade_slope (c % 2)) - up_bell_rate (c % 2) (up_fade_slope (c % 2)) / 100) (R - |z|))
  refine (((one (up_offset c)).sub (one (-up_offset c))).congr ?_).mono ?_
  --> ⊢ ∀ (x : Space), axial (fun x2 x3 => ↑(halfGradient (c % 2) m (up_offset c) x2 x3)) x - axial (fun x2 x3 => ↑(halfGradient (c % 2) m (-up_offset c) x2 x3)) x = axial … x
  · simp [axial, gradientProfile]
  · rw [abs_neg, abs_of_pos H.offset_pos, ← two_mul, up_gradient_fade]

end OnGrid

end Jellium.TwoSided.Sea

end Jellium.Upper.TwoSided.Sea.Gradient

section Jellium.Upper.TwoSided.Sea.Taylor

/-!
# Words for cosines and Bessel functions

A word that comes from the checker's ball arithmetic costs as much as a thousand products of words.
But all the derivatives of a cosine or of a Bessel function are at most 1, so on a cell of length 1,
15 terms of Taylor's series give all its digits. This file reads `Horner.py`.
-/

open Real Finset Numerics Jellium.Math Jellium.Kick
open scoped Shortcuts Nat

namespace Jellium.TwoSided.Sea

variable {D : ℕ → ℝ → ℝ} {f k l p w : ℕ} {x : ℝ}

/-- Horner's rule, on the cell of an argument that is known within four units. -/
theorem _root_.Jellium.Math.IsSlow.isWord (hD : IsSlow D) (hx : |x - w * up_ulp| ≤ 4 * up_ulp)
    (e : ∀ cell : ℕ, ∀ k < 15, up_taylor_word f cell k = up_fix 0 (D k (cell + 0.5) / k ! / 2)) :
    IsWord (up_smooth_word f w) (D 0 x / 2) (11 * up_ulp) := by
  -- The high bits of the word give the cell, and the low ones the step from its centre.
  obtain ⟨h, step, small, arg⟩ : ∃ h, IsWord (w % 0x8000000000000 + 0x4000000000000) h 0 ∧
      |h| ≤ 1 / 2 ∧ (w / 0x8000000000000 : ℕ) + 0.5 + h = w * up_ulp := by
    refine ⟨_, isWord_of_le (by omega), ?_⟩
    --> ⊢ |wordValue …| ≤ 1 / 2 ∧ ↑(w / 2251799813685248) + 0.5 + wordValue (w % 2251799813685248 + 1125899906842624) = ↑w * up_ulp
    have lt := w.mod_lt (y := 0x8000000000000) (by simp)
    --> lt : w % 2251799813685248 < 2251799813685248
    have := w.div_add_mod 0x8000000000000
    --> this : 2251799813685248 * (w / 2251799813685248) + w % 2251799813685248 = w
    generalize w % _ = r, w / _ = cell at *
    --> r cell : ℕ;  lt : r < 2251799813685248;  this : 2251799813685248 * cell + r = w
    --> ⊢ |wordValue (r + 1125899906842624)| ≤ 1 / 2 ∧ ↑cell + 0.5 + wordValue (r + 1125899906842624) = ↑w * up_ulp
    rify at lt this
    --> lt : ↑r < 2251799813685248;  this : 2251799813685248 * ↑cell + ↑r = ↑w
    push_cast [up_fix_value, up_ulp, abs_le]
    --> ⊢ (-(1 / 2) ≤ (↑r + 1125899906842624) / 2251799813685248 - 1 ∧ (↑r + 1125899906842624) / 2251799813685248 - 1 ≤ 1 / 2) ∧ ↑cell + 0.5 + ((↑r + 1125899906842624) / 2251799813685248 - 1) = ↑w * (1 / 2251799813685248)
    refine ⟨⟨?_, ?_⟩, ?_⟩ <;> linarith [r.cast_nonneg (α := ℝ)]
  rw [up_smooth_word]
  --> ⊢ IsWord (up_taylor_from 15 f (w / 2251799813685248) 0 (w % 2251799813685248 + 1125899906842624)) (D 0 x / 2) (11 * up_ulp)
  generalize w / _ = cell, w % _ + _ = s at step arg
  --> cell s : ℕ;  step : IsWord s h 0;  arg : ↑cell + 0.5 + h = ↑w * up_ulp
  --> ⊢ IsWord (up_taylor_from 15 f cell 0 s) (D 0 x / 2) (11 * up_ulp)
  let a (k) := D k (cell + 0.5) / k ! / 2
  have u := up_ulp_pos
  -- That step is at most a half, so it damps the earlier errors, and no partial sum exceeds 1.
  --> u : 0 < up_ulp
  have horner (n k) (hk : n + k = 15) :
      letI S := ∑ j ∈ range n, a (k + j) * h ^ j
      IsWord (up_taylor_from n f cell k s) S (8 * up_ulp) ∧ |S| ≤ 1 := by
    induction n generalizing k <;> rw [up_taylor_from]
    --> hk : 0 + k = 15
    --> ⊢ IsWord (if 0 = 0 then 2251799813685248 else up_fix_total 1 2 (up_fix_mul s (up_taylor_from (0 - 1) f cell (k + 1) s) + up_taylor_word f cell k)) (∑ j ∈ range 0, a (k + j) * h ^ j) (8 * up_ulp) ∧ |∑ j ∈ range 0, a (k + j) * h ^ j| ≤ 1
    · exact ⟨isWord_zero (by positivity), by simp⟩
    --> a✝ : ∀ (k : ℕ), n✝ + k = 15 → IsWord (up_taylor_from n✝ f cell k s) (∑ j ∈ range n✝, a (k + j) * h ^ j) (8 * up_ulp) ∧ |∑ j ∈ range n✝, a (k + j) * h ^ j| ≤ 1
    --> hk : n✝ + 1 + k = 15
    --> ⊢ IsWord (if n✝ + 1 = 0 then 2251799813685248 else up_fix_total 1 2 (up_fix_mul s (up_taylor_from (n✝ + 1 - 1) f cell (k + 1) s) + up_taylor_word f cell k)) (∑ j ∈ range (n✝ + 1), a (k + j) * h ^ j) (8 * up_ulp) ∧ |∑ j ∈ range (n✝ + 1), a (k + j) * h ^ j| ≤ 1
    rename_i n ih
    --> ih : ∀ (k : ℕ), n + k = 15 → IsWord (up_taylor_from n f cell k s) (∑ j ∈ range n, a (k + j) * h ^ j) (8 * up_ulp) ∧ |∑ j ∈ range n, a (k + j) * h ^ j| ≤ 1
    --> hk : n + 1 + k = 15
    --> ⊢ IsWord (if n + 1 = 0 then 2251799813685248 else up_fix_total 1 2 (up_fix_mul s (up_taylor_from (n + 1 - 1) f cell (k + 1) s) + up_taylor_word f cell k)) (∑ j ∈ range (n + 1), a (k + j) * h ^ j) (8 * up_ulp) ∧ |∑ j ∈ range (n + 1), a (k + j) * h ^ j| ≤ 1
    obtain ⟨word, le⟩ := ih (k + 1) (by omega)
    --> word : IsWord (up_taylor_from n f cell (k + 1) s) (∑ j ∈ range n, a (k + 1 + j) * h ^ j) (8 * up_ulp)
    --> le : |∑ j ∈ range n, a (k + 1 + j) * h ^ j| ≤ 1
    have half : |a k| ≤ 1 / 2 := by
      grw [abs_div, abs_div, (hD ..).2, Nat.abs_cast, ← Nat.succ_le_of_lt k.factorial_pos]; /-> ⊢ 1 / ↑(Nat.succ 0) / |2| ≤ 1 / 2 -/ simp
    rw [show ∑ j ∈ range (n + 1), a (k + j) * h ^ j =
          (1 : ℕ) * (h * ∑ j ∈ range n, a (k + 1 + j) * h ^ j + a k) by
        simp [sum_range_succ', mul_sum, pow_succ', mul_left_comm, add_assoc, add_comm 1],
      ite_eq_right n.succ_ne_zero, e _ k (by omega), and_iff_right_of_imp fun le => ?_]
    --> ⊢ |↑1 * (h * ∑ j ∈ range n, a (k + 1 + j) * h ^ j + a k)| ≤ 1
    · grw [Nat.cast_one, one_mul, abs_add_le, abs_mul, le, half, small]; /-> ⊢ 1 / 2 * 1 + 1 / 2 ≤ 1 -/ norm_num
    --> le : |↑1 * (h * ∑ j ∈ range n, a (k + 1 + j) * h ^ j + a k)| ≤ 1
    --> ⊢ IsWord (up_fix_total 1 2 (… + up_fix 0 (D k (↑cell + 0.5) / ↑k ! / 2))) (↑1 * (h * ∑ j ∈ range n, a (k + 1 + j) * h ^ j + a k)) (8 * up_ulp)
    exact (((step.weigh word).2.add
      (isWord_of_fixed (isFixed_fix (Nat.zero_le _) (half.trans (by norm_num)))).2).clamp 1 le).mono
      rfl (by grw [small]; /-> ⊢ ↑1 * (1 / 2 * (8 * up_ulp) + 0 + 3 * up_ulp + 2 ^ 0 * up_ulp) ≤ 8 * up_ulp -/ linarith)
  -- Add Taylor's remainder, and the effect of the error in the argument.
  obtain ⟨⟨le, close⟩, -⟩ := horner 15 0 rfl
  --> le : up_taylor_from 15 f cell 0 s ≤ 2 ^ 52
  --> close : IsTotal 1 (up_taylor_from 15 f cell 0 s) (∑ j ∈ range 15, a (0 + j) * h ^ j) (8 * up_ulp)
  have near := hD.abs_sub_sum_le 1 (w * up_ulp) (x - w * up_ulp)
  --> near : |D 0 (↑w * up_ulp + (x - ↑w * up_ulp)) - ∑ k ∈ range 1, D k (↑w * up_ulp) / ↑k ! * (x - ↑w * up_ulp) ^ k| ≤ |x - ↑w * up_ulp| ^ 1 / ↑1!
  have rest := (hD.abs_sub_sum_le 15 (cell + 0.5) h).trans (c := up_ulp)
    (by grw [small]; /-> ⊢ (1 / 2) ^ 15 / ↑15! ≤ up_ulp -/ norm_num [Nat.factorial, up_ulp])
  --> rest : |D 0 (↑cell + 0.5 + h) - ∑ k ∈ range 15, D k (↑cell + 0.5) / ↑k ! * h ^ k| ≤ up_ulp
  simp only [IsTotal, a, zero_add, div_mul_eq_mul_div _ (2 : ℝ), ← sum_div, arg] at close rest
  --> close : |up_fix_value 1 (up_taylor_from 15 f cell 0 s) - (∑ i ∈ range 15, D i (↑cell + 0.5) / ↑i ! * h ^ i) / 2| ≤ 8 * up_ulp
  --> rest : |D 0 (↑w * up_ulp) - ∑ k ∈ range 15, D k (↑cell + 0.5) / ↑k ! * h ^ k| ≤ up_ulp
  norm_num at near
  --> near : |D 0 x - D 0 (↑w * up_ulp)| ≤ |x - ↑w * up_ulp|
  refine ⟨le, abs_le.2 ⟨?_, ?_⟩⟩ <;> linarith [abs_le.1 close, abs_le.1 rest, abs_le.1 near]

/-- The words for a cosine and a sine, from a table of Taylor series. -/
theorem isWord_cis (h : IsWord w x up_ulp) (hk : k ≤ 4) (hp : p < 2) :
    IsWord (up_cis_word k w p) (partOf p (cis (k * x))) (30 * up_ulp) := by
  have slow : IsSlow fun k x => cos (x - 4 + (k - p) * (π / 2)) := fun k x =>
    ⟨(((hasDerivAt_id' x).sub_const 4).add_const _).cos.congr_deriv
      (by rw [mul_one, ← cos_add_pi_div_two]; push_cast; ring_nf), abs_cos_le_one _⟩
  have u := up_ulp_pos
  --> u : 0 < up_ulp
  refine ((slow.isWord (x := k * x + 4) ?_
    fun _ _ _ => by rw [up_taylor_word, ite_eq_left hp]).2.clamp 2
    (by simp [mul_div_cancel₀, abs_cos_le_one])).mono ?_ (by push_cast; /-> ⊢ 2 * (11 * up_ulp) ≤ 30 * up_ulp -/ linarith)
  --> ⊢ |↑k * x + 4 - ↑(k * w + (4 - k) * 2251799813685248) * up_ulp| ≤ 4 * up_ulp
  · refine le_of_eq_of_le (abs_eq_abs.2 (.inr ?_)) ((h.2.scale k).trans (by gcongr; /-> ⊢ ↑k ≤ 4 -/ norm_cast))
    --> ⊢ ↑k * x + 4 - ↑(k * w + (4 - k) * 2251799813685248) * up_ulp = -(↑k * up_fix_value 1 w - ↑k * x)
    push_cast [hk, up_fix_value, up_ulp]
    --> ⊢ ↑k * x + 4 - (↑k * ↑w + (4 - ↑k) * 2251799813685248) * (1 / 2251799813685248) = -(↑k * (↑w / 2251799813685248 - 1) - ↑k * x)
    ring
  --> ⊢ ↑2 * (cos (↑k * x + 4 - 4 + (↑0 - ↑p) * (π / 2)) / 2) = partOf p (cis (↑k * x))
  · interval_cases p <;> simp [mul_div_cancel₀, cis_re_im, cos_add]

/-- The word for a Bessel function, from a table of Taylor series. -/
theorem isWord_bessel (h₀ : 0 ≤ x) (hx : x ≤ 2048) :
    IsWord (up_smooth_word (l + 2) (up_round 62 (x * 0x8000000000000))) (bessel l x / 2)
      (11 * up_ulp) := by
  have slope (cell k l) : up_bessel_slope k (l + k) cell = besselSlope k l (cell + 0.5) := by
    induction k generalizing l <;> rw [up_bessel_slope]
    --> ⊢ (if 0 = 0 then up_bessel (l + 0) (↑cell + 0.5) else (↑(l + 0 - 0) * up_bessel_slope (0 - 1) (l + 0 - 0 - 1 + (0 - 1)) cell - ↑(l + 0 - 0 + 1) * up_bessel_slope (0 - 1) (l + 0) cell) / ↑(2 * (l + 0 - 0) + 1)) = besselSlope 0 l (↑cell + 0.5)
    · exact up_bessel_eq (by positivity) l
    --> a✝ : ∀ (l : ℕ), up_bessel_slope n✝ (l + n✝) cell = besselSlope n✝ l (↑cell + 0.5)
    --> ⊢ (if n✝ + 1 = 0 then up_bessel (l + (n✝ + 1)) (↑cell + 0.5) else (↑(l + (n✝ + 1) - (n✝ + 1)) * up_bessel_slope (n✝ + 1 - 1) (l + (n✝ + 1) - (n✝ + 1) - 1 + (n✝ + 1 - 1)) cell - ↑(l + (n✝ + 1) - (n✝ + 1) + 1) * up_bessel_slope (n✝ + 1 - 1) (l + (n✝ + 1)) cell) / ↑(2 * (l + (n✝ + 1) - (n✝ + 1)) + 1)) = besselSlope (n✝ + 1) l (↑cell + 0.5)
    · rename_i k ih
      --> ih : ∀ (l : ℕ), up_bessel_slope k (l + k) cell = besselSlope k l (↑cell + 0.5)
      --> ⊢ (if k + 1 = 0 then up_bessel (l + (k + 1)) (↑cell + 0.5) else (↑(l + (k + 1) - (k + 1)) * up_bessel_slope (k + 1 - 1) (l + (k + 1) - (k + 1) - 1 + (k + 1 - 1)) cell - ↑(l + (k + 1) - (k + 1) + 1) * up_bessel_slope (k + 1 - 1) (l + (k + 1)) cell) / ↑(2 * (l + (k + 1) - (k + 1)) + 1)) = besselSlope (k + 1) l (↑cell + 0.5)
      simp [← ih, besselSlope, add_assoc, add_comm 1]
  refine (isSlow_bessel l).isWord ?_ fun cell k _ => by
    --> cell k : ℕ;  x✝ : k < 15
    --> ⊢ up_taylor_word (l + 2) cell k = up_fix 0 (besselSlope k l (↑cell + 0.5) / ↑k ! / 2)
    rw [up_taylor_word, ite_eq_right (by omega), slope, Nat.add_sub_cancel]
  --> ⊢ |x - ↑(up_round 62 (x * 2251799813685248)) * up_ulp| ≤ 4 * up_ulp
  have := abs_le.1
    (up_round_spec (k := 62) (y := x * 0x8000000000000) (by linarith) (by linarith)).2
  --> this : -1 ≤ ↑(up_round 62 (x * 2251799813685248)) - x * 2251799813685248 ∧ ↑(up_round 62 (x * 2251799813685248)) - x * 2251799813685248 ≤ 1
  push_cast [up_ulp, abs_le]
  --> ⊢ -(4 * (1 / 2251799813685248)) ≤ x - … * (1 / 2251799813685248) ∧ x - ↑(up_round 62 (x * 2251799813685248)) * (1 / 2251799813685248) ≤ 4 * (1 / 2251799813685248)
  constructor <;> linarith

end Jellium.TwoSided.Sea

end Jellium.Upper.TwoSided.Sea.Taylor

section Jellium.Upper.TwoSided.Sea.Sampled

/-!
# The atoms on the grids

All the functions that describe the solution are sums of products of a few atoms. Of each we need
its growth, its norm outside a ball, and its values at the nodes.

This file reads `Atoms.py`, and its results are `OnGrid.isProfile_atom` and `OnGrid.isWord_atom`.
-/

open MeasureTheory Real Finset Metric Numerics Jellium.Math Jellium.Kick
open Complex (I)
open scoped Shortcuts ComplexConjugate

namespace Jellium.TwoSided.Sea

/-- Two smeared points at the ends of the dipole, in one function that inversion conjugates. -/
noncomputable def pointProfile (c : ℕ) (r θ : ℝ) : ℂ :=
  (1 - I) / 2 * around up_point_series (up_offset c) r θ +
    (1 + I) / 2 * around up_point_series (-up_offset c) r θ

/-- The atoms, numbered as in `Atoms.py`. -/
noncomputable def atomProfile (c atom : ℕ) : ℝ → ℝ → ℂ :=
  if atom % 8 = 0 then fun _ _ => 1 else if atom % 8 = 1 then pointProfile c else
    if atom % 8 < 4 then formProfile c (atom % 2) (atom / 8) else
    if atom % 8 = 4 then (rootProfile c · · - 1) else if atom % 8 = 5 then kickProfile c
  else if atom % 8 = 6 then fun r θ => rootProfile c r θ * vectorProfile c (atom / 8) r θ else
    fun r θ => gradientProfile c (atom / 16 % 2) r θ * cis (↑(atom / 8 % 2) * kickAngle c r θ)

/-- The assertions from `Vectors.py` to `Atoms.py`. -/
structure AtomChecks : Prop extends FormChecks where
  atoms : up_point_series < up_series_count ∧ (∀ s < 3, up_rise_slope s ∈ Set.Ioo 0 1) ∧
    (∀ q < up_rack_size 9, up_inside (up_angle_word q) = 1) ∧
    (∀ q < up_rack_size 4, up_inside (up_atom_word q) = 1) ∧
    ∀ f < up_listed 0, 0 < up_atom_gain f ∧
      up_atom_exists (up_problem_of 0 f) (up_kind_of 0 f) (up_code_of 0 f) = 1

variable {c kind atom k p i b : ℕ}

/-- The growth of a Laguerre series in a tube. -/
theorem InTube.norm_le {Y slope : ℝ} {t : ℂ} (h : InTube Y t) (F : Radial)
    (hl : slope ∈ Set.Ioo 0 1) :
    ‖F.ofSq t‖ ≤ F.height slope * exp (Y ^ 2 / slope / (2 * F.width ^ 2)) := by
  obtain ⟨x, y, h, hy⟩ := h
  --> x y : ℝ;  h : IsSquareOf t x y;  hy : |y| ≤ Y
  refine (F.norm_ofSq_le h hl).trans (mul_le_mul_of_nonneg_left
    (exp_le_exp.2 (div_le_div_of_nonneg_right ?_ (by positivity))) (F.zero_le_height hl))
  --> ⊢ y ^ 2 / slope - slope * x ^ 2 ≤ Y ^ 2 / slope
  exact (sub_le_self _ (mul_nonneg hl.1.le (sq_nonneg x))).trans
    (div_le_div_of_nonneg_right ((abs_le.1 hy).elim sq_le_sq') hl.1.le)

namespace OnGrid

variable (H : OnGrid c kind)
include H

/-- The number that `up_find` returns has the key that was sought, whether it is listed or not. -/
theorem find (what code : ℕ) :
    up_code_of what (up_find what code c kind) = code ∧
    up_problem_of what (up_find what code c kind) = c ∧
    up_kind_of what (up_find what code c kind) = kind := by
  have : up_key what (up_find what code c kind) = (code * up_problems + c) * up_kinds + kind := by
    simp only [up_find]
    --> ⊢ up_key what (if up_key what (up_search (up_listed what) what 0 ((code * up_problems + c) * up_kinds + kind)) = … then up_search (up_listed what) what 0 ((code * up_problems + c) * up_kinds + kind) else up_listed what + ((code * up_problems + c) * up_kinds + kind)) = (code * up_problems + c) * up_kinds + kind
    split_ifs with h
    --> h : up_key what (up_search (up_listed what) what 0 ((code * up_problems + c) * up_kinds + kind)) = (code * up_problems + c) * up_kinds + kind
    --> ⊢ up_key what (up_search (up_listed what) what 0 ((code * up_problems + c) * up_kinds + kind)) = (code * up_problems + c) * up_kinds + kind
    exacts [h, by simp [up_key]]
  simp only [up_code_of, up_problem_of, up_kind_of, this, digits_spec H.kind_lt,
    digits_spec H.problem_lt, and_self]

/-- The constant doesn't vary, and a Hermitian form and a gradient are real. -/
theorem partOf_atom (h : up_varies atom p = 0) (r θ : ℝ) :
    partOf p (atomProfile c atom r θ) = partOf p 1 := by
  obtain e | ⟨e | e, rfl⟩ := one_ne_zero.symm.ite_eq_left_iff.1 h
  --> e : atom % 8 = 0
  · rw [atomProfile, ite_eq_left e]
  --> e : atom % 8 = 3;  h : up_varies atom 1 = 0  ⊢ partOf 1 (atomProfile c atom r θ) = partOf 1 1
  · simpa [atomProfile, e, formProfile_eq H.degrees_le, show atom % 2 = 1 by omega] using
      partOf_symmetric (formSlice_comm r θ) H.degrees_le one_lt_two one_lt_two
  --> e : atom % 16 = 7;  h : up_varies atom 1 = 0  ⊢ partOf 1 (atomProfile c atom r θ) = partOf 1 1
  · simp [atomProfile, show atom % 8 = 7 ∧ atom / 8 % 2 = 0 by omega]

/-- Far from both ends, the word for zero will do. -/
theorem isWord_horizon {f : ℝ → ℝ → ℝ → ℝ} {M a r x : ℝ} {w : ℕ} (h : UnderBell (f · · ·) M a)
    (θ : ℝ) (inside : up_inside w = 1) (hx : |x| ≤ |f (up_offset c) r θ| + |f (-up_offset c) r θ|)
    (e : w = if up_horizon c M a < r then 0x8000000000000 else up_word x) : IsWord w x up_ulp := by
  split_ifs at e with far <;> subst e
  swap; /-> far : ¬up_horizon c M a < r;  inside : up_inside (up_word x) = 1  ⊢ IsWord (up_word x) x up_ulp -/ · exact isWord_word inside
  --> far : up_horizon c M a < r;  inside : up_inside 2251799813685248 = 1
  --> ⊢ IsWord 2251799813685248 x up_ulp
  have small (z) (hz : |z| = |up_offset c|) : |f z r θ| ≤ up_ulp / 2 := by
    rw [up_horizon, ← abs_of_pos H.offset_pos, ← hz] at far
    --> far : |z| + √(log (1 + 2 * M / up_ulp) / a) < r
    have gap : (r - |z|) ^ 2 ≤ gapSq z r θ := by
      have : 0 < r := far.trans_le' (by positivity)
      grw [gapSq, mul_mul_mul_comm, le_abs_self (z * _), abs_mul, abs_cos_le_one, sub_sq, sq_abs,
        mul_one]
    have := lt_exp_of_log_lt
      ((div_lt_iff₀' h.pos).1 ((lt_sq_of_sqrt_lt (lt_sub_iff_add_lt'.2 far)).trans_le gap))
    --> this : 1 + 2 * M / up_ulp < rexp (a * gapSq z r θ)
    grw [← norm_eq_abs, ← Complex.norm_real, h.le, neg_mul, exp_neg, mul_inv_le_iff₀ (exp_pos _)]
    --> ⊢ M ≤ up_ulp / 2 * rexp (a * gapSq z r θ)
    rw [up_ulp] at *
    --> far : |z| + √(log (1 + 2 * M / (1 / ↑(2 ^ 51))) / a) < r
    --> this : 1 + 2 * M / (1 / ↑(2 ^ 51)) < rexp (a * gapSq z r θ)
    --> ⊢ M ≤ 1 / ↑(2 ^ 51) / 2 * rexp (a * gapSq z r θ)
    linarith
  grw [small _ rfl, small _ (abs_neg _), add_halves] at hx
  --> hx : |x| ≤ up_ulp
  exact ⟨by simp, by simpa [IsTotal, up_fix_value] using hx⟩

variable (A : AtomChecks)
include A

/-- Only the angle of the kick is stored at a node. The kick and its roots are computed from it when
they are needed. -/
theorem isWord_phase (h₀ : 0 < kind) (h : kind < 3) (hi : i < up_half_size (2 * kind))
    (hb : b < up_fan_size (up_fan c (kind % 2))) (hk : k ≤ 4) (hp : p < 2) :
    IsWord (up_cis_word k (up_angle_word (up_sheet_line 9 (2 * c + kind % 2) b + i)) p)
      (partOf p (atFan c kind (fun r θ => cis (k / 4 * kickAngle c r θ)) i b)) (30 * up_ulp) := by
  have e : 2 - kind % 2 = kind := by omega
  obtain ⟨inside, s⟩ := sheet_spec (i := b) (j := i) 9 H.fan_sheet.1
    (by simpa [up_sheet_height, H.fan_sheet]) (by simpa [up_sheet_width, e])
  --> inside : up_sheet_line 9 (2 * c + kind % 2) b + i < up_rack_size 9
  --> s : up_sheet_of 9 (up_sheet_line 9 (2 * c + kind % 2) b + i) = 2 * c + kind % 2 ∧ up_line_of 9 (2 * c + kind % 2) (up_sheet_line 9 (2 * c + kind % 2) b + i) = b ∧ up_column_of 9 (2 * c + kind % 2) (up_sheet_line 9 (2 * c + kind % 2) b + i) = i
  apply A.atoms.2.2.1 at inside
  --> inside : up_inside (up_angle_word (up_sheet_line 9 (2 * c + kind % 2) b + i)) = 1
  simp only [up_angle_word, s, H.fan_sheet, e, (H.fan_rule H.fan_lt).angle_eq hb, atFan,
    mul_comm_div] at inside ⊢
  --> inside : up_inside (if up_angle_horizon c < up_ball_radius (2 * kind) i then 2251799813685248 else up_word (kickAngle c (up_ball_radius (2 * kind) i) (up_half_angle (up_fan_rule (up_fan c (kind % 2))) b) / 4)) = 1
  --> ⊢ IsWord (up_cis_word k (if up_angle_horizon c < up_ball_radius (2 * kind) i then 2251799813685248 else up_word (kickAngle c (up_ball_radius (2 * kind) i) (up_half_angle (up_fan_rule (up_fan c (kind % 2))) b) / 4)) p) (partOf p (cis (↑k * (kickAngle c (up_ball_radius (2 * kind) i) (fanAngle (up_fan c (kind % 2)) b) / 4)))) (30 * up_ulp)
  have bell := underBell_around (H.width_pos c) (H.problems.1 (c % 2) (by omega))
  --> bell : UnderBell (fun x1 x2 x3 => ↑(around (c % 2) x1 x2 x3)) (up_series_height (c % 2) (up_fade_slope (c % 2))) (up_bell_rate (c % 2) (up_fade_slope (c % 2)))
  exact isWord_cis (H.isWord_horizon bell _ inside
    (((abs_div ..).trans_le (div_le_self (abs_nonneg _) (by simp))).trans (abs_sub ..))
    (by rw [up_angle_horizon])) hk hp

variable (listed : up_find 0 atom c kind < up_listed 0)
include listed

/-- What the checker has confirmed about a listed atom. -/
theorem atom_exists :
    atom % 8 < 2 ∨
    if atom % 8 < 4 then kind % 2 = 1 ∧ atom / 8 ≤ up_vectors c else
      0 < kind ∧ kind < 3 ∧ atom / 8 < up_vectors c + 6 ∧
      up_high_mass c (atom / 8) (up_polar_degree c kind) (up_polar_eta c kind) ≤ 0.1 := by
  simpa only [H.find, up_atom_exists, one_ne_zero.ite_eq_left_iff] using
    (A.atoms.2.2.2.2 _ listed).2

/-- The growth and the `L²` tail of each atom. -/
theorem isProfile_atom (R : ℝ) :
    FitsGrid c kind (up_polar_degree c kind) (up_atom_order c atom)
      (up_atom_degree atom) (up_atom_growth c kind atom) (atomProfile c atom) ∧
    (atom % 8 ≠ 0 → Fades R (atomProfile c atom) (up_atom_fade c atom R)) := by
  have h := H.atom_exists A listed
  --> h : atom % 8 < 2 ∨ if atom % 8 < 4 then kind % 2 = 1 ∧ atom / 8 ≤ up_vectors c else 0 < kind ∧ kind < 3 ∧ atom / 8 < up_vectors c + 6 ∧ up_high_mass c (atom / 8) (up_polar_degree c kind) (up_polar_eta c kind) ≤ 0.1
  have lt := atom.mod_lt (y := 8) (by simp)
  --> lt : atom % 8 < 8
  unfold up_atom_order up_atom_degree up_atom_growth up_atom_fade atomProfile
  interval_cases atom % 8 <;>
    simp only [↓reduceIte, Nat.reduceLT, Nat.reduceEqDiff, false_or] at h ⊢
  -- The constant, and the smeared points at the two ends.
  --> lt : 0 < 8;  h : True ∨ kind % 2 = 1 ∧ atom / 8 ≤ up_vectors c
  --> ⊢ (FitsGrid c kind (up_polar_degree c kind) 0 (if 0 / 2 = 1 then 2 else 0) 1 fun x x_1 => 1) ∧ (0 ≠ 0 → Fades R (fun x x_1 => 1) (2 * up_fade up_point_series (up_fade_slope 2) (R - up_offset c)))
  · exact ⟨H.const zero_le_one, nofun⟩
  --> lt : 1 < 8;  h : True ∨ kind % 2 = 1 ∧ atom / 8 ≤ up_vectors c
  --> ⊢ FitsGrid c kind (up_polar_degree c kind) 0 (if 1 / 2 = 1 then 2 else 0) (2 * (up_series_height up_point_series (up_rise_slope 2) * rexp (up_bell_rate up_point_series (up_ball_strip (2 * kind) ^ 2 / up_rise_slope 2)))) (pointProfile c) ∧ (1 ≠ 0 → Fades R (pointProfile c) (2 * up_fade up_point_series (up_fade_slope 2) (R - up_offset c)))
  · have le : ‖(1 - I) / 2‖ ≤ 1 ∧ ‖(1 + I) / 2‖ ≤ 1 := by
      constructor <;> refine (Complex.norm_le_abs_re_add_abs_im _).trans (by norm_num)
    have fade := (underBell_around (H.widths.2 _ A.atoms.1) (H.problems.1 2 (by simp))).fades R
    --> fade : ∀ (z : ℝ), Fades R (fun x2 x3 => ↑(around up_point_series z x2 x3)) (up_series_height up_point_series (up_fade_slope 2) * up_bell_fade (up_bell_rate up_point_series (up_fade_slope 2)) (R - |z|))
    have slope := A.atoms.2.1 2 (by simp)
    --> slope : up_rise_slope 2 ∈ Set.Ioo 0 1
    exact ⟨H.ends (fun p => (1 - I) / 2 * p.1 + (1 + I) / 2 * p.2) (by fun_prop)
        (fun a b => by simp [map_ofNat]; ring) fun a b ha hb =>
          (norm_add_le_of_le (norm_mul_le_of_le le.1 (ha.norm_le _ slope))
            (norm_mul_le_of_le le.2 (hb.norm_le _ slope))).trans_eq
            (by rw [one_mul, ← two_mul]; /-> a b : ℂ;  ha : InTube (up_ball_strip (2 * kind)) a;  hb : InTube (up_ball_strip (2 * kind)) b  ⊢ 2 * ((series up_point_series).height (up_rise_slope 2) * rexp (up_ball_strip (2 * kind) ^ 2 / up_rise_slope 2 / (2 * (series up_point_series).width ^ 2))) = 2 * … -/ rfl),
      fun _ => (((fade _).const_mul le.1).add ((fade _).const_mul le.2)).mono
        (by simp [up_fade, abs_of_pos H.offset_pos, two_mul])⟩
  -- The two forms.
  --> lt : 2 < 8;  h : kind % 2 = 1 ∧ atom / 8 ≤ up_vectors c
  --> ⊢ FitsGrid c kind (up_polar_degree c kind) 0 2 (4e-2 * (1 + up_shares c (atom % 2) (atom / 8))) (formProfile c (atom % 2) (atom / 8)) ∧ (2 ≠ 0 → Fades R (formProfile c (atom % 2) (atom / 8)) (up_matrix_mass c (atom % 2) * √up_sea + ∑ v ∈ range (atom / 8), |up_share c (atom % 2) v| * (0.2 * up_vector_mass c v)))
  iterate 2
    rw [up_polar_degree, ite_eq_left h.1]
    exact ⟨H.isProfile_form A.1 (atom.mod_lt two_pos) h.2, fun _ => H.fades_form A.1 h.2 R⟩
  -- The root of the kick and the kick itself, each less 1. They fade with the angle.
  --> lt : 4 < 8
  --> h : 0 < kind ∧ kind < 3 ∧ atom / 8 < up_vectors c + 6 ∧ up_high_mass c (atom / 8) (up_polar_degree c kind) (up_polar_eta c kind) ≤ 0.1
  --> ⊢ (FitsGrid c kind (up_polar_degree c kind) 0 (if 4 / 2 = 1 then 2 else 0) (rexp (up_sea_height (c % 2)) + 1) fun x1 x2 => rootProfile c x1 x2 - 1) ∧ (4 ≠ 0 → Fades R (fun x1 x2 => rootProfile c x1 x2 - 1) (up_kick_fade c R))
  · have P := (H.root (L := up_polar_degree c kind) h.2.1).sub (H.const zero_le_one)
    --> P : IsProfile (up_ball_strip (2 * kind)) (up_polar_eta c kind) (up_polar_degree c kind) 0 0 (rexp (up_sea_height (c % 2)) + 1) fun r θ => rootProfile c r θ - ↑1
    exact ⟨P, fun _ => H.fades_of_le_angle P.measurable
      (fun _ _ => (norm_cis_sub_one_le _).trans (by simp [abs_div])) R⟩
  --> lt : 5 < 8
  --> h : 0 < kind ∧ kind < 3 ∧ atom / 8 < up_vectors c + 6 ∧ up_high_mass c (atom / 8) (up_polar_degree c kind) (up_polar_eta c kind) ≤ 0.1
  --> ⊢ FitsGrid c kind (up_polar_degree c kind) 0 (if 5 / 2 = 1 then 2 else 0) (up_kick_growth c) (kickProfile c) ∧ (5 ≠ 0 → Fades R (kickProfile c) (up_kick_fade c R))
  · exact ⟨H.kick h.2.1, fun _ => H.fades_kick R⟩
  -- A vector and the gradient, each times a phase, which doesn't change its tail.
  --> lt : 6 < 8
  --> h : 0 < kind ∧ kind < 3 ∧ atom / 8 < up_vectors c + 6 ∧ up_high_mass c (atom / 8) (up_polar_degree c kind) (up_polar_eta c kind) ≤ 0.1
  --> ⊢ (FitsGrid c kind (up_polar_degree c kind) (up_vector_order c (atom / 8)) (if 6 / 2 = 1 then 2 else 1) (rexp (up_sea_height (c % 2)) * 0.2) fun r θ => rootProfile c r θ * vectorProfile c (atom / 8) r θ) ∧ (6 ≠ 0 → Fades R (fun r θ => rootProfile c r θ * vectorProfile c (atom / 8) r θ) (up_vector_mass c (atom / 8)))
  · have P := (H.root h.2.1).mul (h.2.2.elim (H.isProfile_soft A.1)) (.inl (zero_add _).symm)
    --> P : IsProfile (up_ball_strip (2 * kind)) (up_polar_eta c kind) (up_polar_degree c kind) (up_vector_order c (atom / 8)) (0 + 1) (rexp (up_sea_height (c % 2)) * 0.2) fun r θ => rootProfile c r θ * vectorProfile c (atom / 8) r θ
    exact ⟨P, fun _ => ((H.fades_vector (atom / 8) R).of_le P.measurable.aestronglyMeasurable
      zero_le_one (by simp [rootProfile])).mono (one_mul _).le⟩
  --> lt : 7 < 8
  --> h : 0 < kind ∧ kind < 3 ∧ atom / 8 < up_vectors c + 6 ∧ up_high_mass c (atom / 8) (up_polar_degree c kind) (up_polar_eta c kind) ≤ 0.1
  --> ⊢ (FitsGrid c kind (up_polar_degree c kind) (atom / 16 % 2) (if 7 / 2 = 1 then 2 else 0) ((1 + ↑(atom / 8 % 2) * up_kick_growth c) * up_gradient_growth c kind (up_rise_slope (c % 2))) fun r θ => ↑(gradientProfile c (atom / 16 % 2) r θ) * cis (↑(atom / 8 % 2) * kickAngle c r θ)) ∧ (7 ≠ 0 → Fades R (fun r θ => ↑(gradientProfile c (atom / 16 % 2) r θ) * cis (↑(atom / 8 % 2) * kickAngle c r θ)) (up_gradient_fade c R))
  · refine (and_iff_left_of_imp fun P _ => ((H.fades_gradient (m := atom / 16 % 2) R).of_le
      P.measurable.aestronglyMeasurable zero_le_one (by simp)).mono (one_mul _).le).2 ?_
    --> ⊢ FitsGrid c kind (up_polar_degree c kind) (atom / 16 % 2) (if 7 / 2 = 1 then 2 else 0) … …
    have P := ((H.const (L := up_polar_degree c kind) zero_le_one).add
      ((H.kick h.2.1).real_mul (atom / 8 % 2 : ℕ))).mul
      (H.isProfile_gradient ((atom / 16).mod_lt two_pos) (A.atoms.2.1 (c % 2) (by omega)))
      (.inl (zero_add _).symm)
    --> P : IsProfile (up_ball_strip (2 * kind)) (up_polar_eta c kind) (up_polar_degree c kind) (atom / 16 % 2) (0 + 0) ((1 + |↑(atom / 8 % 2)| * up_kick_growth c) * up_gradient_growth c kind (up_rise_slope (c % 2))) fun r θ => (↑1 + ↑↑(atom / 8 % 2) * kickProfile c r θ) * ↑(gradientProfile c (atom / 16 % 2) r θ)
    rw [Nat.abs_cast] at P
    --> P : IsProfile (up_ball_strip (2 * kind)) (up_polar_eta c kind) (up_polar_degree c kind) (atom / 16 % 2) (0 + 0) ((1 + ↑(atom / 8 % 2) * up_kick_growth c) * …) …
    refine P.congr fun r θ => ?_
    --> r θ : ℝ
    --> ⊢ (↑1 + ↑↑(atom / 8 % 2) * kickProfile c r θ) * … = ↑(gradientProfile c (atom / 16 % 2) r θ) * …
    obtain e | e := (atom / 8).mod_two_eq_zero_or_one <;> simp [e, kickProfile, mul_comm]

/-- Each atom is stored in its own unit. -/
theorem unit_mul_scale (r θ : ℝ) :
    letI f := up_find 0 atom c kind
    letI x := partOf p (atomProfile c atom r θ); up_atom_unit f p * (up_atom_scale f * x) = x := by
  have := (A.atoms.2.2.2.2 _ listed).1
  --> this : 0 < up_atom_gain (up_find 0 atom c kind)
  rw [up_atom_unit, (H.find ..).1]
  --> ⊢ (if p = 1 ∧ up_varies atom 1 = 0 then 0 else 1 / …) * (up_atom_scale (up_find 0 atom c kind) * partOf p (atomProfile c atom r θ)) = partOf p (atomProfile c atom r θ)
  split_ifs with h
  --> h : p = 1 ∧ up_varies atom 1 = 0  ⊢ 0 * … = partOf p (atomProfile c atom r θ)
  · rw [h.1, H.partOf_atom h.2]; /-> ⊢ 0 * (up_atom_scale (up_find 0 atom c kind) * partOf 1 1) = partOf 1 1 -/ simp
  --> h : ¬(p = 1 ∧ up_varies atom 1 = 0)  ⊢ … * … = partOf p (atomProfile c atom r θ)
  · rw [one_div, inv_mul_cancel_left₀ (by rw [up_atom_scale]; /-> ⊢ (if up_code_of 0 (up_find 0 atom c kind) % 8 / 2 = 1 then ↑(up_atom_gain (up_find 0 atom c kind)) / 4 else if up_code_of 0 (up_find 0 atom c kind) % 8 = 6 then 4 else 1) ≠ 0 -/ positivity)]

variable (hi : i < up_half_size (2 * kind)) (hb : b < up_fan_size (up_fan c (kind % 2)))
  (hp : p < 2)
include hi hb hp

/-- The word for an atom at a node is accurate. We go through the eight sorts of atoms. -/
theorem isWord_atom_at {s : ℝ} (hs : 1 ≤ s) (stress : up_varies atom p = 1 → up_stress kind i ≤ s) :
    letI f := up_find 0 atom c kind
    up_inside (up_atom_at f i b p) = 1 →
    IsWord (up_atom_at f i b p) (up_atom_scale f * partOf p (atFan c kind (atomProfile c atom) i b))
      (s * up_atom_error f) := by
  intro inside
  --> inside : up_inside (up_atom_at (up_find 0 atom c kind) i b p) = 1
  have h := H.atom_exists A listed
  --> h : atom % 8 < 2 ∨ if atom % 8 < 4 then kind % 2 = 1 ∧ atom / 8 ≤ up_vectors c else 0 < kind ∧ kind < 3 ∧ atom / 8 < up_vectors c + 6 ∧ up_high_mass c (atom / 8) (up_polar_degree c kind) (up_polar_eta c kind) ≤ 0.1
  have e := H.find 0 atom
  --> e : up_code_of 0 (up_find 0 atom c kind) = atom ∧ up_problem_of 0 (up_find 0 atom c kind) = c ∧ up_kind_of 0 (up_find 0 atom c kind) = kind
  generalize up_find 0 atom c kind = f at *
  --> f : ℕ;  listed : f < up_listed 0;  inside : up_inside (up_atom_at f i b p) = 1
  --> e : up_code_of 0 f = atom ∧ up_problem_of 0 f = c ∧ up_kind_of 0 f = kind
  --> ⊢ IsWord (up_atom_at f i b p) (up_atom_scale f * …) (s * up_atom_error f)
  simp only [up_atom_at, up_atom_scale, up_atom_error, up_fan_of, e, atomProfile] at inside ⊢
  have u := up_ulp_pos
  --> u : 0 < up_ulp  ⊢ (long)
  have one : IsWord (p * 0x8000000000000) (-partOf p 1) 0 := by
    interval_cases p <;> constructor <;> norm_num [IsTotal, up_fix_value]
  have lt := atom.mod_lt (y := 8) (by simp)
  --> lt : atom % 8 < 8  ⊢ (long)
  interval_cases sort : atom % 8 <;>
    simp only [↓reduceIte, Nat.reduceLT, Nat.reduceEqDiff, Nat.reduceDiv, false_or] at h inside ⊢
  -- Only the two forms have errors that depend on the sphere.
  iterate 2
    on_goal 3 => exact (H.isWord_form A.1 hb h.1 hs (fun _ => stress (ite_eq_right (by omega))) hi
      hp listed ⟨by omega, e.2⟩ (atom.mod_lt two_pos) h.2 inside)
  --> sort : atom % 8 = 0;  lt : 0 < 8;  h : True ∨ kind % 2 = 1 ∧ atom / 8 ≤ up_vectors c
  --> inside : up_inside ((2 - p) * 2251799813685248) = 1
  --> ⊢ IsWord ((2 - p) * 2251799813685248) (1 * partOf p (atFan c kind (fun x x_1 => 1) i b)) (s * (↑30 * up_ulp))
  all_goals refine .mono ?_ rfl (le_mul_of_one_le_left (by positivity) hs)
  --> ⊢ IsWord ((2 - p) * 2251799813685248) (1 * partOf p (atFan c kind (fun x x_1 => 1) i b)) (↑30 * up_ulp)
  · exact Nat.sub_mul .. ▸ one.neg.mono (by simp) (by positivity)
  --> sort : atom % 8 = 1;  lt : 1 < 8
  --> inside : up_inside (up_word ((up_centred up_point_series (-up_offset c) (up_ball_radius (2 * kind) i) (up_half_node (up_fan_rule (up_fan c (kind % 2))) b) + (-1) ^ p * up_centred up_point_series (up_offset c) (up_ball_radius (2 * kind) i) (up_half_node (up_fan_rule (up_fan c (kind % 2))) b)) / 2)) = 1
  --> ⊢ IsWord (up_word ((up_centred up_point_series (-up_offset c) (up_ball_radius (2 * kind) i) (up_half_node (up_fan_rule (up_fan c (kind % 2))) b) + (-1) ^ p * up_centred up_point_series (up_offset c) (up_ball_radius (2 * kind) i) (up_half_node (up_fan_rule (up_fan c (kind % 2))) b)) / 2)) (1 * partOf p (atFan c kind (pointProfile c) i b)) (↑30 * up_ulp)
  · refine (isWord_word inside).mono ?_ (by norm_num [up_ulp])
    --> ⊢ (up_centred up_point_series (-up_offset c) (up_ball_radius (2 * kind) i) (up_half_node (up_fan_rule (up_fan c (kind % 2))) b) + (-1) ^ p * up_centred up_point_series (up_offset c) (up_ball_radius (2 * kind) i) (up_half_node (up_fan_rule (up_fan c (kind % 2))) b)) / 2 = 1 * partOf p (atFan c kind (pointProfile c) i b)
    interval_cases p <;> simp [pointProfile, (H.fan_rule H.fan_lt).centred_eq hb] <;> ring
  --> sort : atom % 8 = 4;  lt : 4 < 8
  --> h : 0 < kind ∧ kind < 3 ∧ atom / 8 < up_vectors c + 6 ∧ up_high_mass c (atom / 8) (up_polar_degree c kind) (up_polar_eta c kind) ≤ 0.1
  --> inside : up_inside (up_total 1 2 (up_cis_word (2 * (4 - 3)) (up_angle_word (up_sheet_line 9 (2 * c + kind % 2) b + i)) p + p * 2251799813685248)) = 1
  --> ⊢ IsWord (up_total 1 2 (up_cis_word (2 * (4 - 3)) (up_angle_word (up_sheet_line 9 (2 * c + kind % 2) b + i)) p + p * 2251799813685248)) (1 * partOf p (atFan c kind (fun x1 x2 => rootProfile c x1 x2 - 1) i b)) (↑30 * up_ulp)
  iterate 2
    refine (((H.isWord_phase A h.1 h.2.1 hi hb (by simp) hp).2.add one.2).word inside).mono ?_
      (by simp)
    norm_num [atFan, rootProfile, kickProfile, partOf_sub, ← sub_eq_add_neg, div_mul_eq_mul_div]
  -- The last two sorts are products with a phase.
  --> sort : atom % 8 = 6;  lt : 6 < 8
  --> h : 0 < kind ∧ kind < 3 ∧ atom / 8 < up_vectors c + 6 ∧ up_high_mass c (atom / 8) (up_polar_degree c kind) (up_polar_eta c kind) ≤ 0.1
  --> inside : up_inside (up_total 1 2 (up_cross p (up_cis_word 2 (up_angle_word (up_sheet_line 9 (2 * c + kind % 2) b + i)) 0) (up_cis_word 2 (up_angle_word (up_sheet_line 9 (2 * c + kind % 2) b + i)) 1) (up_hole_word c kind (atom / 8) i b 0) (up_hole_word c kind (atom / 8) i b 1))) = 1
  --> ⊢ IsWord (up_total 1 2 (up_cross p (up_cis_word 2 (up_angle_word (up_sheet_line 9 (2 * c + kind % 2) b + i)) 0) (up_cis_word 2 (up_angle_word (up_sheet_line 9 (2 * c + kind % 2) b + i)) 1) (up_hole_word c kind (atom / 8) i b 0) (up_hole_word c kind (atom / 8) i b 1))) (4 * partOf p (atFan c kind (fun r θ => rootProfile c r θ * vectorProfile c (atom / 8) r θ) i b)) (↑8100 * up_ulp)
  · refine ((isTotal_cross hp (fun _ => H.isWord_phase (k := 2) A h.1 h.2.1 hi hb (by simp))
      fun _ => H.isWord_hole A.1 hb hi h.2.2.1).word inside).mono ?_
      (by norm_num [up_mul_error, up_ulp])
    --> ⊢ ↑1 * partOf p (atFan c kind (fun r θ => cis (↑2 / 4 * kickAngle c r θ)) i b * (↑4 * atFan c kind (vectorProfile c (atom / 8)) i b)) = 4 * …
    rw [mul_left_comm, partOf_real_mul]
    --> ⊢ ↑1 * (4 * partOf p (… * …)) = …
    norm_num [atFan, rootProfile, div_mul_eq_mul_div]
  --> sort : atom % 8 = 7;  lt : 7 < 8
  --> h : 0 < kind ∧ kind < 3 ∧ atom / 8 < up_vectors c + 6 ∧ up_high_mass c (atom / 8) (up_polar_degree c kind) (up_polar_eta c kind) ≤ 0.1
  --> ⊢ (long)
  · rw [(H.fan_rule H.fan_lt).gradient_eq hb, up_gradient_horizon, gradientProfile] at inside ⊢
    generalize hw : ite (up_horizon .. < _) _ (up_word _) = w at inside ⊢
    --> w : ℕ
    --> inside : up_inside (if up_inside w = 1 then up_fix_mul w (up_cis_word (4 * (atom / 8 % 2)) (up_angle_word (up_sheet_line 9 (2 * c + kind % 2) b + i)) p) else 0) = 1
    --> ⊢ IsWord (if up_inside w = 1 then up_fix_mul w (up_cis_word (4 * (atom / 8 % 2)) (up_angle_word (up_sheet_line 9 (2 * c + kind % 2) b + i)) p) else 0) (1 * partOf p (atFan c kind (fun r θ => ↑(gradientProfile c (atom / 16 % 2) r θ) * cis (↑(atom / 8 % 2) * kickAngle c r θ)) i b)) (↑8100 * up_ulp)
    split_ifs at inside ⊢ with word
    --> word : up_inside w = 1;  inside : up_inside (up_fix_mul w …) = 1
    --> ⊢ IsWord (up_fix_mul w …) … (↑8100 * up_ulp)
    · refine ((H.isWord_horizon (H.underBell _) _ word (abs_sub ..) hw.symm).mul
        (H.isWord_phase A h.1 h.2.1 hi hb (by omega) hp)).mono ?_
        (by norm_num [up_mul_error, up_ulp])
      --> ⊢ (halfGradient (c % 2) (atom / 16 % 2) (up_offset c) (up_ball_radius (2 * kind) i) (up_half_angle (up_fan_rule (up_fan c (kind % 2))) b) - halfGradient (c % 2) (atom / 16 % 2) (-up_offset c) (up_ball_radius (2 * kind) i) (up_half_angle (up_fan_rule (up_fan c (kind % 2))) b)) * partOf p (atFan c kind (fun r θ => cis (↑(4 * (atom / 8 % 2)) / 4 * kickAngle c r θ)) i b) = 1 * …
      simp [atFan, partOf_real_mul, gradientProfile, -Complex.ofReal_sub]
    --> word : ¬up_inside w = 1;  inside : up_inside 0 = 1  ⊢ IsWord 0 … (↑8100 * up_ulp)
    · simp [up_inside] at inside

/-- **The words of an atom.** -/
theorem isWord_atom :
    letI f := up_find 0 atom c kind
    IsWord (up_atom_word (up_atom_line f p i + b))
      (up_atom_scale f * partOf p (atFan c kind (atomProfile c atom) i b))
      (up_stress kind i * up_atom_error f) := by
  have digits (f) : (2 * f + p) / 2 = f ∧ (2 * f + p) % 2 = p := by omega
  obtain ⟨inside, s⟩ := sheet_spec (k := 2 * up_find 0 atom c kind + p) (i := up_varies atom p * i)
    (j := b) 4 (show _ < 2 * up_listed 0 by omega) (by
      --> ⊢ up_varies atom p * i < up_sheet_height 4 (2 * up_find 0 atom c kind + p)
      simpa [up_sheet_height, digits, H.find] using Nat.mul_le_mul_left _ (Nat.le_sub_one_of_lt hi))
    (by simpa [up_sheet_width, up_fan_of, digits, H.find])
  --> inside : up_sheet_line 4 (2 * up_find 0 atom c kind + p) (up_varies atom p * i) + b < up_rack_size 4
  --> s : up_sheet_of 4 (up_sheet_line 4 (2 * up_find 0 atom c kind + p) (up_varies atom p * i) + b) = 2 * up_find 0 atom c kind + p ∧ up_line_of 4 (2 * up_find 0 atom c kind + p) (up_sheet_line 4 (2 * up_find 0 atom c kind + p) (up_varies atom p * i) + b) = up_varies atom p * i ∧ up_column_of 4 (2 * up_find 0 atom c kind + p) (up_sheet_line 4 (2 * up_find 0 atom c kind + p) (up_varies atom p * i) + b) = b
  apply A.atoms.2.2.2.1 at inside
  --> inside : up_inside (up_atom_word (up_sheet_line 4 (2 * up_find 0 atom c kind + p) (up_varies atom p * i) + b)) = 1
  simp only [up_atom_line, H.find, up_atom_word, s, digits] at inside ⊢
  --> inside : up_inside (up_atom_at (up_find 0 atom c kind) (up_varies atom p * i) b p) = 1
  --> ⊢ IsWord (up_atom_at (up_find 0 atom c kind) (up_varies atom p * i) b p) … …
  obtain e | e : up_varies atom p = 0 ∨ up_varies atom p = 1 := ite_eq_or_eq ..
  all_goals simp only [e, zero_mul, one_mul] at inside ⊢
  --> inside : up_inside (up_atom_at (up_find 0 atom c kind) 0 b p) = 1
  --> ⊢ IsWord (up_atom_at (up_find 0 atom c kind) 0 b p) … …
  · simpa only [H.partOf_atom e] using
      H.isWord_atom_at A listed H.radial.1 hb hp (one_le_stress kind i) (by omega) inside
  --> e : up_varies atom p = 1;  inside : up_inside (up_atom_at (up_find 0 atom c kind) i b p) = 1
  --> ⊢ IsWord (up_atom_at (up_find 0 atom c kind) i b p) … …
  · exact H.isWord_atom_at A listed hi hb hp (one_le_stress ..) (fun _ => le_rfl) inside

end OnGrid

end Jellium.TwoSided.Sea

end Jellium.Upper.TwoSided.Sea.Sampled

section Jellium.Upper.TwoSided.Sea.Smeared

/-!
# The value of a density at a point

A product of two holes has no wave numbers beyond 2. So its value at a point is its overlap with
any function whose transform is 1 up to there. This lets the tables of overlaps evaluate it.

The results are `FlatChecks.smears_restForm` and `Smears.le_overlap`.
-/

open MeasureTheory Real Finset Metric Numerics Jellium.Math Jellium.Kick Jellium.Dipoles
open Complex (I)
open scoped Shortcuts ComplexConjugate RealInnerProductSpace

namespace Jellium.TwoSided.Sea

/-- How much smearing changes the value of `f` at `y`. -/
noncomputable def smear (y : Space) (f : Space → ℂ) : ℂ :=
  (∫ z, (series up_point_series).eval (z - y) * f z) - f y

/-- Smearing changes `f` by at most `ε`, everywhere. -/
def Smears (f : Space → ℂ) (ε : ℝ) : Prop :=
  ∀ y, Integrable (fun z => (series up_point_series).eval (z - y) * f z) ∧ ‖smear y f‖ ≤ ε

/-- `f` is a hole of norm at most 1, with a continuous transform. -/
def IsUnitHole (kF : Fermi) (f : Space → ℂ) : Prop :=
  ∃ φ, Continuous φ ∧ NormLe (volume.restrict (ball 0 kF)) φ 1 ∧ synth kF φ = f

/-- What makes `up_flat_error` meaningful. -/
structure FlatChecks : Prop where
  width : 0 < up_series_width up_point_series
  rule : IsHalfRule up_flat
  extent : up_extent up_flat = 2
  slope : up_flat_slope ∈ Set.Ioo 0 1

variable {kF : Fermi} {f f' ψ : Space → ℂ} {y : Space} {ε δ : ℝ} {c n : ℕ}

theorem IsUnitHole.conjugate : IsUnitHole kF f → IsUnitHole kF fun x => conj (f x) := by
  rintro ⟨φ, hφ, le, rfl⟩
  --> φ : Space → ℂ;  hφ : Continuous φ;  le : NormLe (volume.restrict (ball 0 ↑kF)) φ 1
  --> ⊢ IsUnitHole kF fun x => (starRingEnd ℂ) (synth (↑kF) φ x)
  exact ⟨_, by fun_prop, le.conjugate.comp (measurePreserving_ball kF (.neg ℝ)),
    by simp [conj_synth, synth_neg]⟩

theorem isUnitHole_of_synth {v : Orbital}
    (e : ∀ x, kF.stretch (synth 1 ψ) x = inner ℂ (fermiVec kF x) v) (hP : fermiProj kF v = v)
    (hv : ‖v‖ = 1) (h : Continuous ψ := by fun_prop) :
    IsUnitHole kF fun x => inner ℂ (fermiVec kF x) v := by
  rw [stretch_synth] at e
  --> e : ∀ (x : Space), synth (↑kF) (fun k => ψ ((↑kF)⁻¹ • k) / ↑kF.root) x = inner ℂ (fermiVec (↑kF) x) v
  refine ⟨_, by fun_prop, (normLe_ball kF (by fun_prop)).mono ?_, funext e⟩
  --> ⊢ √(∫ (k : Space) in ball 0 ↑kF, ‖ψ ((↑kF)⁻¹ • k) / ↑kF.root‖ ^ 2) ≤ 1
  rw [← integral_norm_synth_sq (by fun_prop)]
  --> ⊢ √(∫ (x : Space), ‖synth (↑kF) (fun k => ψ ((↑kF)⁻¹ • k) / ↑kF.root) x‖ ^ 2) ≤ 1
  simp [e, integral_hole_sq hP, hv]

theorem smear_mul_synth (hf : Integrable fun z => (series up_point_series).eval (z - y) * f z)
    (hψ : Continuous ψ) :
    (smear y fun z => f z * synth kF ψ z) =
      ((√((2 * π) ^ 3))⁻¹ : ℝ) * ∫ k in ball 0 kF, ψ k * smear y fun z => cis ⟪z, k⟫ * f z := by
  obtain ⟨int, e⟩ := integral_mul_synth (K := kF) 1 hf hψ
  --> int : IntegrableOn (fun k => ψ k * ∫ (x : Space), ↑((series up_point_series).eval (x - y)) * f x * cis ⟪1 • x, k⟫ ∂volume) (ball 0 ↑kF) volume
  --> e : ∫ (x : Space), ↑((series up_point_series).eval (x - y)) * f x * synth (↑kF) ψ (1 • x) ∂volume = ↑(√((2 * π) ^ 3))⁻¹ * ∫ (k : Space) in ball 0 ↑kF, ψ k * ∫ (x : Space), ↑((series up_point_series).eval (x - y)) * f x * cis ⟪1 • x, k⟫ ∂volume
  simp only [one_smul, mul_assoc, mul_comm (f _) (cis _)] at int e
  --> int : IntegrableOn (fun k => ψ k * ∫ (x : Space), … * (cis ⟪x, k⟫ * f x) ∂volume) (ball 0 ↑kF) volume
  --> e : ∫ (x : Space), … * (f x * synth (↑kF) ψ x) ∂volume = ↑(√((2 * π) ^ 3))⁻¹ * ∫ (k : Space) in ball 0 ↑kF, ψ k * ∫ (x : Space), … * (cis ⟪x, k⟫ * f x) ∂volume
  simp only [smear, e, mul_sub, ← mul_assoc (ψ _)]
  --> ⊢ (↑(√((2 * π) ^ 3))⁻¹ * ∫ (k : Space) in ball 0 ↑kF, ψ k * ∫ (x : Space), ↑((series up_point_series).eval (x - y)) * (cis ⟪x, k⟫ * f x) ∂volume) - f y * synth (↑kF) ψ y = ↑(√((2 * π) ^ 3))⁻¹ * ∫ (k : Space) in ball 0 ↑kF, (ψ k * ∫ (z : Space), ↑((series up_point_series).eval (z - y)) * (cis ⟪z, k⟫ * f z)) - ψ k * cis ⟪y, k⟫ * f y
  rw [integral_sub int (integrableOn_ball (by fun_prop)), integral_mul_const, synth]
  --> ⊢ … - f y * (↑(√((2 * π) ^ 3))⁻¹ * ∫ (k : Space) in ball 0 ↑kF, ψ k * cis ⟪y, k⟫) = ↑(√((2 * π) ^ 3))⁻¹ * ((∫ (a : Space) in ball 0 ↑kF, ψ a * ∫ (x : Space), ↑((series up_point_series).eval (x - y)) * (cis ⟪x, a⟫ * f x) ∂volume) - (∫ (a : Space) in ball 0 ↑kF, ψ a * cis ⟪y, a⟫) * f y)
  ring

namespace Smears

theorem add (h : Smears f ε) (h' : Smears f' δ) :
    Smears (fun x => f x + f' x) (ε + δ) := fun y => by
  --> ⊢ Integrable (fun z => ↑((series up_point_series).eval (z - y)) * (fun x => f x + f' x) z) volume ∧ ‖smear y fun x => f x + f' x‖ ≤ ε + δ
  simp only [smear, mul_add, integral_add (h y).1 (h' y).1, add_sub_add_comm]
  --> ⊢ Integrable (fun z => … * f z + ↑((series up_point_series).eval (z - y)) * f' z) volume ∧ ‖∫ (a : Space), ↑((series up_point_series).eval (a - y)) * f a ∂volume - f y + (∫ (a : Space), ↑((series up_point_series).eval (a - y)) * f' a ∂volume - f' y)‖ ≤ ε + δ
  exact ⟨(h y).1.add (h' y).1, norm_add_le_of_le (h y).2 (h' y).2⟩

theorem real_mul (h : Smears f ε) (a : ℝ) : Smears (fun x => a * f x) (|a| * ε) := fun y => by
  --> ⊢ Integrable (fun z => ↑((series up_point_series).eval (z - y)) * (fun x => ↑a * f x) z) volume ∧ ‖smear y fun x => ↑a * f x‖ ≤ |a| * ε
  simp only [smear, mul_left_comm _ (a : ℂ), integral_const_mul, ← mul_sub]
  --> ⊢ Integrable (fun z => ↑a * (… * f z)) volume ∧ ‖↑a * ((∫ (a : Space), ↑((series up_point_series).eval (a - y)) * f a) - f y)‖ ≤ |a| * ε
  exact ⟨(h y).1.const_mul _, norm_mul_le_of_le (Complex.norm_real a).le (h y).2⟩

theorem sum {f : ℕ → Space → ℂ} {ε : ℕ → ℝ} (h : ∀ i < n, Smears (f i) (ε i)) :
    Smears (fun x => ∑ i ∈ range n, f i x) (∑ i ∈ range n, ε i) := by
  induction n with
  --> h : ∀ i < 0, Smears (f i) (ε i)  ⊢ Smears (fun x => ∑ i ∈ range 0, f i x) (∑ i ∈ range 0, ε i)
  | zero => simp [Smears, smear]
  | succ n ih =>
    --> ih : (∀ i < n, Smears (f i) (ε i)) → Smears (fun x => ∑ i ∈ range n, f i x) (∑ i ∈ range n, ε i)
    --> h : ∀ i < n + 1, Smears (f i) (ε i)
    --> ⊢ Smears (fun x => ∑ i ∈ range (n + 1), f i x) (∑ i ∈ range (n + 1), ε i)
    simpa only [sum_range_succ] using (ih fun i _ => h i (by omega)).add (h n (by simp))

/-- One overlap gives the values of a real function at both ends of a dipole. -/
theorem le_overlap {τ : Space → ℝ} (h : Smears (τ ·) ε) (c : ℕ) (g g' : RigidMotion) :
    let w := overlap g g' (axial (pointProfile c)) (τ ·)
    τ (g'.symm (dipole g (up_dipole_length (c / 2))).1) ≤ w.re - w.im + ε ∧
    τ (g'.symm (dipole g (up_dipole_length (c / 2))).2) ≤ w.re + w.im + ε := by
  have e (z p) : ‖g.symm (g' z) - p‖ = ‖z - g'.symm (g p)‖ := by
    rw [← dist_eq_norm, ← dist_eq_norm, ← g.dist_map, ← g'.dist_map z, g.apply_symm_apply,
      g'.apply_symm_apply]
  have le (z) := neg_le_of_abs_le ((Complex.abs_re_le_norm _).trans (h (g'.symm (g (onAxis z)))).2)
  --> le : ∀ (z : ℝ), -ε ≤ (smear ((AffineIsometryEquiv.symm g') (g (onAxis z))) fun x => ↑(τ x)).re
  rw [overlap, ← integral_motion g']
  --> ⊢ let w := ∫ (x : Space), axial (pointProfile c) ((AffineIsometryEquiv.symm g) (g' x)) * ↑(τ ((AffineIsometryEquiv.symm g') (g' x))); …
  simp only [axial, pointProfile, around_colatitude, (series _).eval_congr (e _ _), add_mul, dipole,
    mul_assoc, g'.symm_apply_apply, upright_eq]
  rw [integral_add ((h _).1.const_mul _) ((h _).1.const_mul _)]
  simp only [smear, integral_const_mul, ← Complex.ofReal_mul, integral_complex_ofReal] at le ⊢
  --> le : ∀ (z : ℝ), -ε ≤ (↑(∫ (x : Space), (series up_point_series).eval (x - (AffineIsometryEquiv.symm g') (g (onAxis z))) * τ x) - ↑(τ …)).re
  --> ⊢ (long)
  norm_num at le ⊢
  --> le : ∀ (z : ℝ), τ … ≤ (∫ (x : Space), (series up_point_series).eval (x - (AffineIsometryEquiv.symm g') (g (onAxis z))) * τ x) + ε
  --> ⊢ (long)
  constructor <;> linarith [le (up_offset c), le (-up_offset c)]

end Smears

/-- The diagonal of a Hermitian operator is real. -/
theorem ofReal_re_restForm (b : ℕ → ℕ → ℕ → Orbital) (c n : ℕ) (x : Space) :
    (restForm b c n x).re = restForm b c n x := by
  rw [← Complex.conj_eq_iff_re]
  --> ⊢ (starRingEnd ℂ) (restForm b c n x) = restForm b c n x
  simp only [restForm, matrixForm, vectorForm, map_neg, map_add, map_sum, map_mul,
    Complex.conj_conj, Complex.conj_ofReal, mul_comm (conj _), neg_inj, add_left_inj]
  exact sum_congr rfl fun m _ =>
    sum_congr rfl fun t _ => by rw [sum_comm]; simp only [seaMatrix_comm]

namespace FlatChecks

variable (H : FlatChecks)
include H

/-- Below the wave number 2, the transform of the smeared point is nearly 1. -/
theorem normLe :
    NormLe (volume.restrict (ball 0 2))
      (fun k => (series up_point_series).dual.eval k - 1) up_flat_error := by
  have hc : Continuous fun k => ((series up_point_series).dual.eval k - 1 : ℂ) := by fun_prop
  have e (r : ℝ) (ω : Space) (hω : ‖ω‖ = 1) :
      (series up_point_series).dual.eval (r • ω) = up_series_hat up_point_series (r ^ 2) := by
    simp [← (up_series_eq ..).2, norm_smul, hω]
  have := H.rule.abs_sub_layerSq (M := up_flat_growth) hc le_rfl fun ω hω =>
    Strip.of_entire (g := fun z => (series up_point_series).dual.ofSq (z ^ 2) - 1)
      H.rule.ball_strip_pos (by fun_prop) (by simp [e _ ω hω, up_series_eq_ofSq]) fun z hz =>
        (norm_sub_le_of_le (InTube.norm_le ⟨_, _, isSquareOf_sq z, hz.le⟩ _ H.slope)
          norm_one.le).trans_eq ?_
  --> this : |(∫ (x : Space) in ball 0 (up_extent up_flat), ‖↑((series up_point_series).dual.eval x) - 1‖ ^ 2) - layerSq up_flat fun i ω => ↑((series up_point_series).dual.eval (up_ball_radius up_flat i • ω)) - 1| ≤ up_flat_growth ^ 2 * up_ball_error up_flat (2 * 0)
  · rw [H.extent, mul_zero] at this
    --> this : |(∫ (x : Space) in ball 0 2, …) - …| ≤ up_flat_growth ^ 2 * up_ball_error up_flat 0
    refine (normLe_ball 2 hc).mono (sqrt_le_sqrt ((sub_le_iff_le_add.1 (le_of_abs_le this)).trans_eq
      (congrArg _ (sum_congr rfl fun i _ => congrArg _ ?_))))
    --> i : ℕ;  x✝ : i ∈ range (up_half_size up_flat)
    --> ⊢ ∫ (ω : Space), ‖(fun i ω => ↑((series up_point_series).dual.eval (up_ball_radius up_flat i • ω)) - 1) i ω‖ ^ 2 ∂sphereMeasure = 4 * π * (up_series_hat up_point_series (up_ball_radius up_flat i ^ 2) - 1) ^ 2
    rw [integral_congr_ae (ae_sphere.mono fun ω hω => by beta_reduce; /-> ω : Space;  hω : ‖ω‖ = 1  ⊢ ‖↑((series up_point_series).dual.eval (up_ball_radius up_flat i • ω)) - 1‖ ^ 2 = ?m.289 ω -/ rw [e _ ω hω]),
      integral_const, sphereMeasure_univ, ← Complex.ofReal_one, ← Complex.ofReal_sub,
      Complex.norm_real, norm_eq_abs, sq_abs, smul_eq_mul]
  --> ω : Space;  hω : ‖ω‖ = 1;  z : ℂ;  hz : |z.im| < up_ball_strip up_flat
  --> ⊢ (series up_point_series).dual.height up_flat_slope * rexp (up_ball_strip up_flat ^ 2 / up_flat_slope / (2 * (series up_point_series).dual.width ^ 2)) + 1 = up_flat_growth * rexp (0 * |z.im|)
  · rw [zero_mul, exp_zero, mul_one, add_comm, Radial.height_dual]
    --> ⊢ 1 + √(2 * π * (series up_point_series).width ^ 2) ^ 3 * (series up_point_series).height up_flat_slope * … = up_flat_growth
    refine congrArg (1 + ·) (congrArg₂ _ rfl (congrArg exp ?_))
    --> ⊢ … / … = up_ball_strip up_flat ^ 2 / up_flat_slope * up_series_width up_point_series ^ 2 / 2
    simp [Radial.dual, series, div_mul_eq_div_div_swap]

/-- Smearing multiplies a plane wave by the transform of the point. -/
theorem smear_cis (y k : Space) :
    (smear y fun z => cis ⟪z, k⟫) = cis ⟪y, k⟫ * ((series up_point_series).dual.eval k - 1) := by
  rw [smear, mul_sub_one, ← Radial.eval_congr _ (norm_neg k), ← Radial.hat_eval H.width, hat,
    ← integral_const_mul, ← integral_add_right_eq_self _ y]
  --> ⊢ ∫ (x : Space), ↑((series up_point_series).eval (x + y - y)) * cis ⟪x + y, k⟫ ∂volume - cis ⟪y, k⟫ = (∫ (a : Space), cis ⟪y, k⟫ * (fourierWave (-k) a * ↑((series up_point_series).eval a))) - cis ⟪y, k⟫
  congr 2 with z
  --> z : Space
  --> ⊢ ↑((series up_point_series).eval (z + y - y)) * cis ⟪z + y, k⟫ = cis ⟪y, k⟫ * (fourierWave (-k) z * ↑((series up_point_series).eval z))
  rw [inner_add_left, cis_add, add_sub_cancel_right, fourierWave, inner_neg_left, neg_neg, ← cis,
    real_inner_comm k]
  --> ⊢ ↑((series up_point_series).eval z) * (cis ⟪k, z⟫ * cis ⟪y, k⟫) = cis ⟪y, k⟫ * (cis ⟪k, z⟫ * ↑((series up_point_series).eval z))
  ring

/-- A product of two holes has only wave numbers below 2, so smearing hardly changes it. -/
theorem smears (h : IsUnitHole kF f) (h' : IsUnitHole kF f') :
    Smears (fun x => f x * f' x) (up_flat_error / 100) := fun y => by
  --> ⊢ Integrable (fun z => ↑((series up_point_series).eval (z - y)) * (fun x => f x * f' x) z) volume ∧ ‖smear y fun x => f x * f' x‖ ≤ up_flat_error / 100
  obtain ⟨⟨φ, hφ, nφ, rfl⟩, ψ, hψ, nψ, rfl⟩ := And.intro h h'
  --> φ : Space → ℂ;  hφ : Continuous φ;  nφ : NormLe (volume.restrict (ball 0 ↑kF)) φ 1
  --> h : IsUnitHole kF (synth (↑kF) φ);  ψ : Space → ℂ;  hψ : Continuous ψ
  --> nψ : NormLe (volume.restrict (ball 0 ↑kF)) ψ 1;  h' : IsUnitHole kF (synth (↑kF) ψ)
  --> ⊢ Integrable (fun z => … * (fun x => synth (↑kF) φ x * synth (↑kF) ψ x) z) volume ∧ ‖smear y fun x => synth (↑kF) φ x * synth (↑kF) ψ x‖ ≤ up_flat_error / 100
  have κ := (Radial.isSchwartz (F := series _) H.width).comp_add (-y)
  --> κ : IsSchwartz fun x => ↑((series up_point_series).eval (x + -y))
  simp only [← sub_eq_add_neg] at κ
  --> κ : IsSchwartz fun x => ↑((series up_point_series).eval (x - y))
  have L := (hasTransform_synth kF hφ).1
  --> L : MemLp (synth (↑kF) φ) 2 volume
  refine ⟨(L.integrable_mul (hasTransform_synth kF hψ).1).mul_of_top_right (κ.memLp ⊤), ?_⟩
  --> ⊢ ‖smear y fun x => synth (↑kF) φ x * synth (↑kF) ψ x‖ ≤ up_flat_error / 100
  have c₀ := (Complex.norm_of_nonneg (show 0 ≤ (√((2 * π) ^ 3))⁻¹ by positivity)).le
  -- Expand both holes in plane waves, and use Cauchy–Schwarz for one wave vector after the other.
  --> c₀ : ‖↑(√((2 * π) ^ 3))⁻¹‖ ≤ (√((2 * π) ^ 3))⁻¹
  have one (k) (hk : k ∈ ball (0 : Space) kF) : ‖smear y fun z => cis ⟪z, k⟫ * synth kF φ z‖ ≤
      (√((2 * π) ^ 3))⁻¹ * (1 * (1 * up_flat_error)) := by
    rw [smear_mul_synth (κ.integrable.mul_bdd (Continuous.aestronglyMeasurable (by fun_prop))
      (.of_forall fun _ => (norm_cis _).le)) hφ]
    --> ⊢ ‖↑(√((2 * π) ^ 3))⁻¹ * ∫ (k_1 : Space) in ball 0 ↑kF, φ k_1 * smear y fun z => cis ⟪z, k_1⟫ * cis ⟪z, k⟫‖ ≤ …
    simp only [← cis_add, ← inner_add_right, H.smear_cis]
    --> ⊢ ‖↑(√((2 * π) ^ 3))⁻¹ * ∫ (k_1 : Space) in ball 0 ↑kF, φ k_1 * (cis ⟪y, k_1 + k⟫ * (↑((series up_point_series).dual.eval (k_1 + k)) - 1))‖ ≤ …
    refine norm_mul_le_of_le c₀ (nφ.norm_integral_le ((NormLe.indicator_iff measurableSet_ball).1
      ((((NormLe.indicator_iff measurableSet_ball).2 H.normLe).comp
        (measurePreserving_add_right _ k)).of_le
        (memLp_indicator_ball kF (by fun_prop)).1.1 zero_le_one fun p => ?_)))
    --> p : Space
    --> ⊢ ‖(ball 0 ↑kF).indicator (fun k_1 => cis ⟪y, k_1 + k⟫ * …) p‖ ≤ 1 * ‖(ball 0 2).indicator (fun k => ↑((series up_point_series).dual.eval k) - 1) (p + k)‖
    by_cases hp : ‖p‖ < kF
    --> hp : ‖p‖ < ↑kF
    · simp [hp, show ‖p + k‖ < 2 by linarith [norm_add_le p k, mem_ball_zero_iff.1 hk, kF.le_one]]
    --> hp : ¬‖p‖ < ↑kF
    · simp [hp]
  rw [smear_mul_synth ((κ.memLp 2).integrable_mul L) hψ]
  --> ⊢ ‖↑(√((2 * π) ^ 3))⁻¹ * ∫ (k : Space) in ball 0 ↑kF, ψ k * smear y fun z => cis ⟪z, k⟫ * synth (↑kF) φ z‖ ≤ up_flat_error / 100
  refine (norm_mul_le_of_le c₀ (norm_integral_le_of_norm_le
    ((integrableOn_ball hψ).norm.mul_const _) (ae_restrict_of_forall_mem measurableSet_ball
      fun k hk => norm_mul_le_of_le le_rfl (one k hk)))).trans ?_
  --> ⊢ (√((2 * π) ^ 3))⁻¹ * ∫ (x : Space) in ball 0 ↑kF, ‖ψ x‖ * ((√((2 * π) ^ 3))⁻¹ * (1 * (1 * up_flat_error))) ≤ up_flat_error / 100
  have small : √((kF : ℝ) ^ 3 * (1 / (6 * π ^ 2))) * (√((2 * π) ^ 3))⁻¹ ≤ 1 / 100 := by
    grw [pow_le_pow_left₀ kF.nonneg kF.le_one]
    --> ⊢ √(1 ^ 3 * (1 / (6 * π ^ 2))) * (√((2 * π) ^ 3))⁻¹ ≤ 1 / 100
    rw [← sqrt_inv, ← sqrt_mul (by positivity), sqrt_le_left (by simp)]
    --> ⊢ 1 ^ 3 * (1 / (6 * π ^ 2)) * ((2 * π) ^ 3)⁻¹ ≤ (1 / 100) ^ 2
    calc _ ≤ 1 ^ 3 * (1 / (6 * 3 ^ 2)) * ((2 * 3) ^ 3 : ℝ)⁻¹ := by gcongr <;> exact pi_gt_three.le
      _ ≤ _ := by norm_num
  have := H.normLe.nonneg
  --> this : 0 ≤ up_flat_error
  rw [integral_mul_const]
  --> ⊢ (√((2 * π) ^ 3))⁻¹ * ((∫ (a : Space) in ball 0 ↑kF, ‖ψ a‖) * …) ≤ up_flat_error / 100
  linear_combination up_flat_error *
    (small + (√((2 * π) ^ 3))⁻¹ * integral_norm_ball_le kF.nonneg nψ)

/-- The diagonal `restForm` is a sum of products of two holes, so smearing hardly changes it. -/
theorem smears_restForm (G : OnGrid c 0)
    (h : ∀ v < n, ∀ t < up_copies (up_vector_order c v),
      ‖seaVector (seaBasis (seaOf c)) c v t‖ = 1) :
    Smears (restForm (seaBasis (seaOf c)) c n)
      ((up_matrix_mass c 1 + up_shares c 1 n) * (up_flat_error / 100)) := by
  have basis {m t i} (ht : t < up_copies m) (hi : i < up_sector c m) :=
    isUnitHole_of_synth ((G.label hi).synth_basisHat (lt_two_of_copies ht)) (fermiProj_seaBasis ..)
      ((G.label hi).norm_eq
        ((G.filled G.areMatrices.le_outer).resolve_left (G.label hi).degree_lt.ne_zero) ht)
  --> basis : ∀ {m t i : ℕ}, t < up_copies m → i < up_sector c m → IsUnitHole (seaOf c) fun x => inner ℂ (fermiVec (↑(seaOf c)) x) (seaBasis (seaOf c) m t i)
  have vector {v t} (hv : v < n) (ht : t < up_copies (up_vector_order c v)) :=
    isUnitHole_of_synth
      (G.synth_vectorHat (lt_two_of_copies ht)) (fermiProj_seaVector ..) (h v hv t ht)
  --> vector : ∀ {v t : ℕ}, v < n → t < up_copies (up_vector_order c v) → IsUnitHole (seaOf c) fun x => inner ℂ (fermiVec (↑(seaOf c)) x) (seaVector (seaBasis (seaOf c)) c v t)
  have h₁ : Smears (matrixForm (seaBasis (seaOf c)) c 1 (conj · * ·)) _ :=
    .sum fun m _ => .sum fun t ht =>
      .sum fun i hi => .sum fun j hj => (H.smears (basis ht hi).conjugate (basis ht hj)).real_mul _
  --> h₁ : Smears (matrixForm (seaBasis (seaOf c)) c 1 fun x1 x2 => (starRingEnd ℂ) x1 * x2) (∑ i ∈ range (up_degrees c), ∑ i_1 ∈ range (up_copies i), ∑ i_2 ∈ range (up_sector c i), ∑ i_3 ∈ range (up_sector c i), |seaMatrix c 1 i i_2 i_3| * (up_flat_error / 100))
  have h₂ : Smears (vectorForm (seaBasis (seaOf c)) c n (up_excited c) (conj · * ·)) _ :=
    .sum fun v hv => .sum fun t ht => (H.smears (vector hv ht).conjugate (vector hv ht)).real_mul _
  --> h₂ : Smears (vectorForm (seaBasis (seaOf c)) c n (up_excited c) fun x1 x2 => (starRingEnd ℂ) x1 * x2) (∑ i ∈ range n, ∑ i_1 ∈ range (up_copies (up_vector_order c i)), |up_excited c i| * (up_flat_error / 100))
  refine (congrArg₂ Smears (funext fun x => by simp [restForm]) ?_).mp ((h₁.add h₂).real_mul (-1))
  --> ⊢ |(-1)| * (∑ i ∈ range (up_degrees c), ∑ i_1 ∈ range (up_copies i), ∑ i_2 ∈ range (up_sector c i), ∑ i_3 ∈ range (up_sector c i), |seaMatrix c 1 i i_2 i_3| * (up_flat_error / 100) + ∑ i ∈ range n, ∑ i_1 ∈ range (up_copies (up_vector_order c i)), |up_excited c i| * (up_flat_error / 100)) = … * (up_flat_error / 100)
  simp only [← sum_mul, ← add_mul, abs_neg, abs_one, one_mul]
  --> ⊢ (∑ i ∈ range (up_degrees c), ∑ i_1 ∈ range (up_copies i), ∑ i_2 ∈ range (up_sector c i), ∑ i_3 ∈ range (up_sector c i), |seaMatrix c 1 i i_2 i_3| + ∑ i ∈ range n, ∑ i_1 ∈ …, |up_excited c i|) * (up_flat_error / 100) = …
  simp [up_matrix_mass_eq, up_shares, up_share]

end FlatChecks

end Jellium.TwoSided.Sea

end Jellium.Upper.TwoSided.Sea.Smeared

section Jellium.Upper.TwoSided.Sea.Products

/-!
# The partial waves of the profiles

A profile is a sum of products of two atoms, and is never stored. We prove nothing about the way in
which its partial waves are found, but only measure how well they fit.

This file reads `Factors.py`, and its results are `TableChecks.product` and `TableChecks.misfit`.
-/

open MeasureTheory Real Finset Metric Numerics Jellium.Math Jellium.Kick Jellium.Dipoles
open scoped Shortcuts ComplexConjugate

namespace Jellium.TwoSided.Sea

/-- The sums of terms, numbered as in `Factors.py`. -/
noncomputable def codedProfile (c v code : ℕ) (r θ : ℝ) : ℂ :=
  ∑ t ∈ range (up_terms code),
    mix (up_term_weight c v code t 0) (atomProfile c (up_term_atom c v code t 0) r θ) *
      mix (up_term_weight c v code t 1) (atomProfile c (up_term_atom c v code t 1) r θ)

/-- Profile number `p`. -/
noncomputable def listedProfile (p : ℕ) : ℝ → ℝ → ℂ :=
  if up_profile_kind p = 0 then vectorProfile (up_problem_of 1 p) (up_profile_vector p)
  else codedProfile (up_problem_of 1 p) (up_profile_vector p) (up_profile_code p)

/-- A partial wave of profile `p` on sphere `i`, as it was calculated. Its degree is `l` plus the
order. -/
noncomputable def partialWave (p l i : ℕ) : ℝ :=
  up_profile_unit p /
    up_sphere_gain (up_profile_kind p) i * wordValue (up_partial (up_sheet_line 5 p l + i))

/-- The transform of the partial waves of profile `p`, with a cosine or a sine. -/
noncomputable def listedHat (p t : ℕ) : Space → ℝ :=
  layerHat (2 * up_profile_kind p) (up_profile_order p) t (up_profile_count p) (partialWave p)

/-- The function of a profile. If it has no terms and isn't a vector, its transform defines it. -/
noncomputable def listedFun (p t : ℕ) : Space → ℂ :=
  if up_profile_kind p = 0 ∨ up_profile_terms p ≠ 0 then
    revolve (up_profile_order p) t (listedProfile p)
  else synth (up_extent (2 * up_profile_kind p + 1)) (listedHat p t ·)

/-- The sum over the spheres of rule `q` and the angles of a fan, with their weights. -/
noncomputable def fanSum (q fan : ℕ) (f : ℕ → ℕ → ℝ) : ℝ :=
  ∑ i ∈ range (up_half_size q),
    up_ball_layer q i * ∑ b ∈ range (up_fan_size fan), up_fan_weight fan b * f i b

/-- The assertions up to those of `Spectra.py`. -/
structure TableChecks : Prop extends MatrixChecks, AtomChecks where
  factors : 0 < up_problems ∧
    ∀ p < up_profiles, 0 < up_profile_unit p ∧
      ∀ t < up_profile_terms p, up_profile_order p = up_factor_order p t 0 + up_factor_order p t 1 ∧
        up_term_degree p t ≤ up_term_degree p 0 ∧ up_factor_code p t 1 % 8 ≠ 0 ∧
        (∀ z < 2, up_factor_atom p t z < up_listed 0) ∧
        ∀ part < 2, ∀ e < 2, up_inside (up_monomial_word p part t e) = 1
  solid : ∀ fan < up_fans, ∀ b < up_fan_size fan, 65536 * up_fan_weight fan b ≤ up_solid_count fan b
  profiles : up_extent 1 = 1 ∧ up_most 4 ≤ up_most 0 ∧
    (∀ kind < up_kinds, up_extent (2 * kind + 1) * up_extent (2 * kind) ≤ 2048 ∧
      (∀ j < up_wave_count kind, up_inside (up_wave_word kind j) = 1) ∧
      ∀ i < up_half_size (2 * kind), up_inside (up_sphere_word kind i) = 1) ∧
    (∀ q < up_rack_size 6, up_inside (up_spectrum q) = 1) ∧
    ∀ p < up_profiles,
      if up_profile_kind p = 0 then
        up_profile_order p = up_vector_order (up_problem_of 1 p) (up_profile_vector p) ∧
        up_profile_size p = up_degrees (up_problem_of 1 p)
      else up_profile_size p ≤ up_most 4

variable {p q t n i b fan part : ℕ}

/-- Minkowski's inequality on a grid. -/
theorem fanSum_sq_le {z y s : ℕ → ℕ → ℝ} {a ε Y S : ℝ} (hq : IsHalfRule q)
    (hp : IsHalfRule (up_fan_rule fan)) (ha : 0 ≤ a) (hε : 0 ≤ ε)
    (h : ∀ i < up_half_size q, ∀ b < up_fan_size fan, |z i b| ≤ a * y i b + ε * s i b)
    (hY : fanSum q fan (y · · ^ 2) ≤ Y) (hS : fanSum q fan (s · · ^ 2) ≤ S) :
    fanSum q fan (z · · ^ 2) ≤ (a * √Y + ε * √S) ^ 2 := by
  let w (x : ℕ × ℕ) := √(up_ball_layer q x.1 * up_fan_weight fan x.2)
  have e (f : ℕ → ℕ → ℝ) : fanSum q fan (f · · ^ 2) =
      ∑ x ∈ range (up_half_size q) ×ˢ range (up_fan_size fan), (w x * f x.1 x.2) ^ 2 := by
    simp only [fanSum, mul_sum, sum_product, mul_pow, ← mul_assoc]
    --> ⊢ ∑ x ∈ range (up_half_size q), ∑ x_1 ∈ range (up_fan_size fan), up_ball_layer q x * up_fan_weight fan x_1 * f x x_1 ^ 2 = ∑ x ∈ range (up_half_size q), ∑ x_1 ∈ range (up_fan_size fan), w (x, x_1) ^ 2 * f x x_1 ^ 2
    congr! 3 with i hi b hb
    --> i : ℕ;  hi : i ∈ range (up_half_size q);  b : ℕ;  hb : b ∈ range (up_fan_size fan)
    --> ⊢ up_ball_layer q i * up_fan_weight fan b = w (i, b) ^ 2
    exact (sq_sqrt (mul_nonneg (hq.ball_layer_nonneg hi)
      (mul_nonneg (by positivity) (hp.weight_pos (mem_range.1 hb)).le))).symm
  rw [e] at hY hS ⊢
  --> hS : ∑ x ∈ range (up_half_size q) ×ˢ range (up_fan_size fan), (w x * s x.1 x.2) ^ 2 ≤ S
  --> hY : ∑ x ∈ range (up_half_size q) ×ˢ range (up_fan_size fan), (w x * y x.1 x.2) ^ 2 ≤ Y
  --> ⊢ ∑ x ∈ range (up_half_size q) ×ˢ range (up_fan_size fan), (w x * z x.1 x.2) ^ 2 ≤ (a * √Y + ε * √S) ^ 2
  refine (sqrt_le_iff.1 (((RssLe.mk (sqrt_le_sqrt hY)).const_mul a ha).add
    ((RssLe.mk (sqrt_le_sqrt hS)).const_mul ε hε)).le).2.trans' (sum_le_sum fun x hx => ?_)
  --> x : ℕ × ℕ;  hx : x ∈ range (up_half_size q) ×ˢ range (up_fan_size fan)
  --> ⊢ (w x * z x.1 x.2) ^ 2 ≤ (a * (w x * y x.1 x.2) + ε * (w x * s x.1 x.2)) ^ 2
  simp only [mem_product, mem_range] at hx
  --> hx : x.1 < up_half_size q ∧ x.2 < up_fan_size fan
  grw [mul_pow, ← sq_abs (z ..), h _ hx.1 _ hx.2]
  --> ⊢ w x ^ 2 * (a * y x.1 x.2 + ε * s x.1 x.2) ^ 2 ≤ (a * (w x * y x.1 x.2) + ε * (w x * s x.1 x.2)) ^ 2
  exact le_of_eq (by ring)

/-- The *stress* of a sphere magnifies the errors of the atoms there, but enters their product only
once. -/
theorem IsWord.monomial {u v w kind : ℕ} {a x y ε δ : ℝ} (h : IsWord u a up_ulp)
    (hi : i < up_half_size (2 * kind)) (hv : IsWord v x (up_stress kind i * ε))
    (hw : IsWord w y (up_stress kind i * δ)) :
    IsWord (up_fix_mul u (up_fix_mul v w)) (a * (x * y))
      (up_stress kind i * up_monomial_error kind a ε δ) := by
  obtain ⟨one, _⟩ := And.intro (one_le_stress kind i) up_ulp_pos
  --> one : 1 ≤ up_stress kind i;  right✝ : 0 < up_ulp
  have le : up_stress kind i ≤ up_stresses kind :=
    single_le_sum (fun j _ => zero_le_one.trans (one_le_stress kind j)) (mem_range.2 hi)
  have := hw.nonneg
  --> this : 0 ≤ up_stress kind i * δ
  have := nonneg_of_mul_nonneg_right hv.nonneg (by positivity)
  --> this : 0 ≤ ε
  refine (h.weigh (hv.mul hw)).mono rfl ?_
  --> ⊢ |a| * up_mul_error (up_stress kind i * ε) (up_stress kind i * δ) + up_ulp + 3 * up_ulp ≤ up_stress kind i * up_monomial_error kind a ε δ
  rw [up_mul_error, up_monomial_error]
  --> ⊢ |a| * ((1 + up_stress kind i * ε) * (up_stress kind i * δ) + up_stress kind i * ε + 3 * up_ulp) + up_ulp + 3 * up_ulp ≤ up_stress kind i * (|a| * ((1 + up_stresses kind * ε) * δ + ε + 3 * up_ulp) + 4 * up_ulp)
  linear_combination |a| * ε * (up_stress kind i * δ) * le + (3 * |a| + 4) * up_ulp * one

/-- The distance between two totals, rounded up to whole grains. -/
theorem IsTotal.abs_sub_le_grains {v w k : ℕ} {x y ε δ : ℝ} (h : IsTotal n v x ε)
    (h' : IsTotal k w y δ) (gain e : ℕ) :
    |gain * x - y| ≤ 2 ^ e * up_ulp * up_grains (2 ^ e) gain n v k w + (gain * ε + δ) := by
  have le : up_apart _ _ ≤ 2 ^ e * up_grains (2 ^ e) gain n v k w :=
    (Nat.lt_mul_div_succ _ e.two_pow_pos).le
  --> le : up_apart (gain * (v - n * 2251799813685248) + k * 2251799813685248) (gain * (n * 2251799813685248 - v) + w) ≤ 2 ^ e * up_grains (2 ^ e) gain n v k w
  replace le := (Nat.cast_le (α := ℝ)).2 le
  --> le : ↑(up_apart … …) ≤ ↑(2 ^ e * up_grains (2 ^ e) gain n v k w)
  have split := congrArg ((gain : ℝ) * ·) (cast_tsub_sub_tsub v (n * 0x8000000000000))
  --> split : ↑gain * (↑(v - n * 2251799813685248) - ↑(n * 2251799813685248 - v)) = ↑gain * (↑v - ↑(n * 2251799813685248))
  replace h := h.scale gain
  --> h : |↑gain * up_fix_value n v - ↑gain * x| ≤ ↑gain * ε
  push_cast [cast_apart, IsTotal, up_fix_value, up_ulp, abs_le] at *
  --> h' : -δ ≤ ↑w / 2251799813685248 - ↑k - y ∧ ↑w / 2251799813685248 - ↑k - y ≤ δ
  --> le : -(2 ^ e * ↑(up_grains (2 ^ e) gain n v k w)) ≤ ↑gain * ↑(v - n * 2251799813685248) + ↑k * 2251799813685248 - (↑gain * ↑(n * 2251799813685248 - v) + ↑w) ∧ ↑gain * ↑(v - n * 2251799813685248) + ↑k * 2251799813685248 - (↑gain * ↑(n * 2251799813685248 - v) + ↑w) ≤ 2 ^ e * ↑(up_grains (2 ^ e) gain n v k w)
  --> split : ↑gain * (↑(v - n * 2251799813685248) - ↑(n * 2251799813685248 - v)) = ↑gain * (↑v - ↑n * 2251799813685248)
  --> h : -(↑gain * ε) ≤ ↑gain * (↑v / 2251799813685248 - ↑n) - ↑gain * x ∧ ↑gain * (↑v / 2251799813685248 - ↑n) - ↑gain * x ≤ ↑gain * ε
  --> ⊢ -(2 ^ e * (1 / 2251799813685248) * ↑(up_grains (2 ^ e) gain n v k w) + (↑gain * ε + δ)) ≤ ↑gain * x - y ∧ ↑gain * x - y ≤ 2 ^ e * (1 / 2251799813685248) * ↑(up_grains (2 ^ e) gain n v k w) + (↑gain * ε + δ)
  constructor <;> linarith

/-- The gain `G` of a profile and the scales of its atoms cancel. -/
private theorem monomial_eq {G g U s v w x y a c x' y' : ℝ} (hG : G ≠ 0) (hx : a * x' = x)
    (hy : c * y' = y) :
    g * (s * (v * x * (w * y)) / U) = G * g * (s * (v * a * (w * c)) / U / G * (x' * y')) := by
  rw [← hx, ← hy]; /-> ⊢ g * (s * (v * (a * x') * (w * (c * y'))) / U) = G * g * (s * (v * a * (w * c)) / U / G * (x' * y')) -/ field

theorem kind_ne_zero (h : up_profile_terms p ≠ 0) : up_profile_kind p ≠ 0 := mt (ite_eq_left ·) h

theorem listedFun_eq (h : up_profile_terms p ≠ 0) (t : ℕ) :
    listedFun p t = revolve (up_profile_order p) t (listedProfile p) := ite_eq_left (.inr h)

theorem isWord_partial (q : ℕ) : IsWord (up_partial q) (wordValue (up_partial q)) 0 :=
  isWord_of_le (min_le_right ..)

theorem one_le_sphere_gain (kind i : ℕ) : (1 : ℝ) ≤ up_sphere_gain kind i :=
  Nat.one_le_cast.2 (Nat.succ_pos _)

namespace TableChecks

variable (H : TableChecks)
include H

/-- Every number `p` has a problem and a kind. -/
theorem grid (p : ℕ) : OnGrid (up_problem_of 1 p) (up_profile_kind p) :=
  ⟨H.1, Nat.mod_lt _ H.factors.1, Nat.mod_lt _ (Nat.zero_lt_of_lt H.orbitals.1)⟩

/-- A sum of squares on a grid, from integers that bound its amplified terms. -/
theorem fanSum_le_grains {z : ℕ → ℕ → ℝ} {gap : ℕ → ℕ → ℕ} {g s : ℕ → ℝ} {a ε : ℝ}
    (hq : IsHalfRule q) (hf : fan < up_fans) (ha : 0 ≤ a) (hε : 0 ≤ ε) (hg : ∀ i, 1 ≤ g i)
    (h : ∀ i < up_half_size q, ∀ b < up_fan_size fan, |g i * z i b| ≤ a * gap i b + g i * s i * ε) :
    fanSum q fan (z · · ^ 2) ≤ (a * √((∑ i ∈ range (up_half_size q), up_ball_layer q i / g i ^ 2 *
        (∑ b ∈ range (up_fan_size fan), up_solid_count fan b * (gap i b * gap i b) : ℕ)) / 65536) +
      ε * √((∑ i ∈ range (up_half_size q), up_ball_layer q i * s i ^ 2) *
        ∑ b ∈ range (up_fan_size fan), up_fan_weight fan b)) ^ 2 := by
  refine fanSum_sq_le (y := fun i b => gap i b / g i) (s := fun i _ => s i) hq (H.fan_rule hf) ha hε
    (fun i hi b hb => ?_) ?_
    (sum_mul _ _ (_ : ℝ) ▸ sum_le_sum fun i _ => by rw [← sum_mul]; /-> i : ℕ;  x✝ : i ∈ range (up_half_size q)  ⊢ up_ball_layer q i * ((∑ i ∈ range (up_fan_size fan), up_fan_weight fan i) * s i ^ 2) ≤ up_ball_layer q i * s i ^ 2 * … -/ linarith)
  --> i : ℕ;  hi : i < up_half_size q;  b : ℕ;  hb : b < up_fan_size fan
  --> ⊢ |z i b| ≤ a * (↑(gap i b) / g i) + ε * s i
  · have pos := one_pos.trans_le (hg i)
    --> pos : 0 < g i
    exact le_of_mul_le_mul_left
      (le_of_eq_of_le (by rw [abs_mul, abs_of_pos pos]) ((h i hi b hb).trans_eq (by field))) pos
  --> ⊢ (fanSum q fan fun x1 x2 => (↑(gap x1 x2) / g x1) ^ 2) ≤ … / 65536
  · push_cast [fanSum, mul_sum, sum_div]
    --> ⊢ ∑ x ∈ range (up_half_size q), ∑ i ∈ range (up_fan_size fan), up_ball_layer q x * (up_fan_weight fan i * (↑(gap x i) / g x) ^ 2) ≤ ∑ x ∈ range (up_half_size q), ∑ i ∈ range (up_fan_size fan), up_ball_layer q x / g x ^ 2 * (↑(up_solid_count fan i) * (↑(gap x i) * ↑(gap x i))) / 65536
    refine sum_le_sum fun i hi => sum_le_sum fun b hb => ?_
    --> i : ℕ;  hi : i ∈ range (up_half_size q);  b : ℕ;  hb : b ∈ range (up_fan_size fan)
    --> ⊢ up_ball_layer q i * (up_fan_weight fan b * (↑(gap i b) / g i) ^ 2) ≤ up_ball_layer q i / g i ^ 2 * (↑(up_solid_count fan b) * (↑(gap i b) * ↑(gap i b))) / 65536
    have := hq.ball_layer_nonneg hi
    --> this : 0 ≤ up_ball_layer q i
    linear_combination up_ball_layer q i * (gap i b / g i) ^ 2 / 65536 *
      H.solid _ hf b (mem_range.1 hb)

variable (hp : p < up_profiles) (hk : up_profile_kind p ≠ 0)
include hp hk

theorem size_le : up_profile_size p ≤ up_most 4 ∧ up_most 4 ≤ up_most 0 ∧ up_most 0 ≤ 99 :=
  ⟨by simpa only [ite_eq_right hk] using H.profiles.2.2.2.2 p hp, H.profiles.2.1, H.orbitals.2.1⟩

/-- The growth and the `L²` tail of a sum of products of atoms. -/
theorem product :
    FitsGrid (up_problem_of 1 p) (up_profile_kind p)
      (up_polar_degree (up_problem_of 1 p) (up_profile_kind p)) (up_profile_order p)
      (up_term_degree p 0) (up_profile_bound p 0) (listedProfile p) ∧
    Fades (up_extent (2 * up_profile_kind p) - up_range (up_profile_kind p)) (listedProfile p)
      (up_profile_bound p 1) := by
  have terms := (H.factors.2 p hp).2
  --> terms : ∀ t < up_profile_terms p, up_profile_order p = up_factor_order p t 0 + up_factor_order p t 1 ∧ up_term_degree p t ≤ up_term_degree p 0 ∧ up_factor_code p t 1 % 8 ≠ 0 ∧ (∀ z < 2, up_factor_atom p t z < up_listed 0) ∧ ∀ part < 2, ∀ e < 2, up_inside (up_monomial_word p part t e) = 1
  simp only [listedProfile, up_profile_bound, up_profile_terms, ite_eq_right hk] at terms ⊢
  --> terms : ∀ t < up_terms (up_profile_code p), …  ⊢ (long)
  have atom {t z} (ht hz) := (H.grid p).isProfile_atom H.2 ((terms t ht).2.2.2.1 z hz)
  exact ⟨(H.grid p).sum fun t ht => (((atom ht two_pos 0).1.mix _).mul
      ((atom ht one_lt_two 0).1.mix _) (.inl (terms t ht).1)).mono (terms t ht).2.1 le_rfl,
    fades_sum fun t ht => ((atom ht two_pos 0).1.mix _).fades_mul
      (fades_mix ((atom ht one_lt_two _).2 (terms t ht).2.2.1) _)⟩

/-- How well a part of the partial waves fits at the nodes. -/
theorem nodes (h : part < 2) :
    letI m := up_profile_order p
    letI q := 2 * up_profile_kind p
    letI fan := up_fan_of 1 p
    (fanSum q fan fun i b =>
        (partOf part (listedProfile p (up_ball_radius q i) (fanAngle fan b) -
            ∑ l ∈ range (up_profile_count p),
              unitOf (m + l) * partialWave p l i * meridian m (m + l) (fanAngle fan b)) /
          (4 * up_profile_unit p)) ^ 2) ≤
      (2 ^ up_profile_grain p * up_ulp * √(up_grain_squares p part / 65536) +
        up_node_noise p part * √(up_stressed_layers (up_profile_kind p) *
          ∑ b ∈ range (up_fan_size fan), up_fan_weight fan b)) ^ 2 := by
  have G := H.grid p
  --> G : OnGrid (up_problem_of 1 p) (up_profile_kind p)
  obtain ⟨unit, terms⟩ := H.factors.2 p hp
  --> unit : 0 < up_profile_unit p
  --> terms : ∀ t < up_profile_terms p, up_profile_order p = up_factor_order p t 0 + up_factor_order p t 1 ∧ up_term_degree p t ≤ up_term_degree p 0 ∧ up_factor_code p t 1 % 8 ≠ 0 ∧ (∀ z < 2, up_factor_atom p t z < up_listed 0) ∧ ∀ part < 2, ∀ e < 2, up_inside (up_monomial_word p part t e) = 1
  have u := up_ulp_pos
  --> u : 0 < up_ulp
  have one := one_le_sphere_gain (up_profile_kind p)
  --> one : ∀ (i : ℕ), 1 ≤ ↑(up_sphere_gain (up_profile_kind p) i)
  have size := H.size_le hp hk
  -- At a node, the profile is a sum of products of three words: a weight and two atoms.
  --> size : up_profile_size p ≤ up_most 4 ∧ up_most 4 ≤ up_most 0 ∧ up_most 0 ≤ 99
  have weight {t e} (ht : t < up_profile_terms p) (he : e < 2) : IsWord
      (up_monomial_word p part t e) (up_monomial_weight p part t e / up_profile_gain p) up_ulp := by
    have := (terms t ht).2.2.2.2 part h e he
    --> this : up_inside (up_monomial_word p part t e) = 1
    rw [up_monomial_word, ite_eq_left ht] at this ⊢
    --> this : up_inside (up_word (up_monomial_weight p part t e / ↑(up_profile_gain p))) = 1
    --> ⊢ IsWord (up_word …) (up_monomial_weight p part t e / ↑(up_profile_gain p)) up_ulp
    exact isWord_word this
  have atom {i b t z} (hi hb ht hz e) := G.isWord_atom (i := i) (b := b) H.2
    ((terms t ht).2.2.2.1 z hz) hi hb (Nat.mod_lt (z * part + e) two_pos)
  have node {i b} (hi : i < _) (hb : b < _) := IsTotal.sum fun t ht => IsWord.sum fun e he =>
    (weight ht he).monomial hi (atom hi hb ht two_pos e) (atom hi hb ht one_lt_two e)
  simp only [up_grain_squares, ← up_factor_atom.eq_1, ← mul_sum _ _ (up_stress ..)] at node ⊢
  have pos := nonneg_of_mul_nonneg_right
    ((abs_nonneg _).trans (node G.radial.1 (H.fan_rule G.fan_lt).1))
    (one_pos.trans_le (one_le_stress ..))
  -- Subtract the partial waves. The checker counts the difference in coarse grains, whose squares
  -- it can add as integers.
  --> pos : 0 ≤ ∑ i ∈ range (up_profile_terms p), ∑ i_1 ∈ range 2, up_monomial_error (up_profile_kind p) (up_monomial_weight p part i i_1 / ↑(up_profile_gain p)) (up_atom_error (up_factor_atom p i 0)) (up_atom_error (up_factor_atom p i 1))
  --> ⊢ (long)
  refine H.fanSum_le_grains G.radial G.fan_lt (by positivity)
    (add_nonneg (mul_nonneg (Nat.cast_nonneg _) pos) (by positivity)) one fun i hi b hb => ?_
  --> i : ℕ;  hi : i < up_half_size (2 * up_profile_kind p);  b : ℕ;  hb : b < up_fan_size (up_fan_of 1 p)
  --> ⊢ (long)
  have waves := isTotal_parity h (up_profile_order p + ·) fun l (hl : l < up_profile_count p) =>
    (isWord_partial (up_sheet_line 5 p l + i)).mul (H.isWord_meridian G.fan_lt hb
      ((up_profile_order p).le_add_right l) (by rw [up_profile_count] at hl; /-> l : ℕ;  hl : l < up_profile_size p - up_profile_order p  ⊢ up_profile_order p + l < up_most 0 -/ omega))
  refine le_of_eq_of_le (congrArg _ ?_) (((node hi hb).abs_sub_le_grains waves
    (up_profile_gain p * up_sphere_gain (up_profile_kind p) i) (up_profile_grain p)).trans
    (add_le_add le_rfl ?_))
  swap
  · rw [up_node_noise, sum_const, card_range, up_mul_error, Nat.cast_mul]
    linear_combination up_profile_count p * (4 * up_ulp) *
      one_le_mul_of_one_le_of_one_le (one i) (one_le_stress (up_profile_kind p) i)
  -- It remains to see that the scales of the words cancel.
  clear node waves atom pos
  simp only [partOf_sub, atFan, listedProfile, ite_eq_right hk, codedProfile, partOf_sum, sub_div,
    mul_sub, sum_div, mul_sum, up_fan_of, ← up_profile_kind.eq_1]
  refine congrArg₂ _ (sum_congr (by rw [up_profile_terms, ite_eq_right hk]) fun t ht => ?_)
    (sum_congr rfl fun l _ => ?_)
  --> t : ℕ;  ht : t ∈ range (up_profile_terms p)  ⊢ (long)
  · have scale {z k} (hz : z < 2) :=
      G.unit_mul_scale (p := k) H.2 ((terms t (mem_range.1 ht)).2.2.2.1 z hz)
    --> scale : ∀ {z k : ℕ}, z < 2 → ∀ (r θ : ℝ), up_atom_unit (up_find 0 (up_factor_code p t z) (up_problem_of 1 p) (up_profile_kind p)) k * (up_atom_scale (up_find 0 (up_factor_code p t z) (up_problem_of 1 p) (up_profile_kind p)) * partOf k (atomProfile (up_problem_of 1 p) (up_factor_code p t z) r θ)) = partOf k (atomProfile (up_problem_of 1 p) (up_factor_code p t z) r θ)
    --> ⊢ (long)
    rw [partOf_mul h, sum_div, mul_sum]
    refine sum_congr rfl fun e _ => ?_
    --> e : ℕ;  x✝ : e ∈ range 2  ⊢ (long)
    simp only [partOf_mix (Nat.mod_lt _ two_pos), up_monomial_weight, prod_range_succ,
      prod_range_zero, zero_mul, zero_add, one_mul, up_factor_weight, ← up_factor_code.eq_1,
      Nat.cast_mul, up_factor_atom]
    exact monomial_eq (Nat.cast_ne_zero.2 (Nat.succ_ne_zero _)) (scale two_pos ..)
      (scale one_lt_two ..)
  --> l : ℕ;  x✝ : l ∈ range (up_profile_count p)  ⊢ (long)
  · have := one i
    --> this : 1 ≤ ↑(up_sphere_gain (up_profile_kind p) i)  ⊢ (long)
    simp only [mul_comm _ (Complex.ofReal _), partOf_real_mul, partialWave]
    field

/-- **How well the partial waves fit on the spheres.** -/
theorem misfit (terms : up_profile_terms p ≠ 0) (ht : t < up_copies (up_profile_order p)) :
    (layerSq (2 * up_profile_kind p) fun i ω =>
        revolve (up_profile_order p) t (listedProfile p)
            (up_ball_radius (2 * up_profile_kind p) i • ω) -
          partialSum (up_profile_order p) t (up_profile_count p) (partialWave p · i) ω) ≤
      up_unfit p := by
  have G := H.grid p
  --> G : OnGrid (up_problem_of 1 p) (up_profile_kind p)
  have P := (H.product hp hk).1
  --> P : FitsGrid (up_problem_of 1 p) (up_profile_kind p) (up_polar_degree (up_problem_of 1 p) (up_profile_kind p)) (up_profile_order p) (up_term_degree p 0) (up_profile_bound p 0) (listedProfile p)
  have t₂ := lt_two_of_copies ht
  --> t₂ : t < 2
  have unit := (H.factors.2 p hp).1
  --> unit : 0 < up_profile_unit p
  have size := H.size_le hp hk
  --> size : up_profile_size p ≤ up_most 4 ∧ up_most 4 ≤ up_most 0 ∧ up_most 0 ≤ 99
  obtain ⟨hF, e⟩ := P.revolve_spec t₂
  --> hF : Continuous (revolve (up_profile_order p) t (listedProfile p))
  --> e : ∀ (r θ φ : ℝ), revolve (up_profile_order p) t (listedProfile p) (r • bearing θ φ) = listedProfile p r θ * ↑(azimuth (up_profile_order p) t φ)
  simp only [up_unfit, ite_eq_right terms]
  grw [← sum_le_sum fun _ h => H.nodes hp hk (mem_range.1 h)]
  -- Join the real and imaginary parts, and take one sphere at a time.
  have parts (z : ℂ) : ∑ part ∈ range 2,
      (4 * up_profile_unit p) ^ 2 * (partOf part z / (4 * up_profile_unit p)) ^ 2 = ‖z‖ ^ 2 := by
    simp [sum_range_succ, Complex.sq_norm, Complex.normSq_apply]; /-> ⊢ (4 * up_profile_unit p) ^ 2 * (z.re / (4 * up_profile_unit p)) ^ 2 + (4 * up_profile_unit p) ^ 2 * (z.im / (4 * up_profile_unit p)) ^ 2 = z.re * z.re + z.im * z.im -/ field
  simp only [fanSum, mul_sum, mul_left_comm ((4 * up_profile_unit p) ^ 2)]
  rw [← sum_comm_cycle, sum_mul, ← sum_add_distrib]
  simp only [← mul_sum _ _ (up_ball_layer ..), ← mul_sum _ _ (up_fan_weight ..), parts,
    mul_assoc (up_ball_layer ..), ← mul_add]
  have hn : up_profile_count p = _ - _ := rfl
  --> hn : up_profile_count p = up_profile_size p - up_profile_order p  ⊢ (long)
  generalize up_profile_order p = m, up_profile_count p = n at *
  --> m n : ℕ;  ht : t < up_copies m
  --> P : FitsGrid (up_problem_of 1 p) (up_profile_kind p) … m (up_term_degree p 0) (up_profile_bound p 0) (listedProfile p)
  --> hF : Continuous (revolve m t (listedProfile p))
  --> e : ∀ (r θ φ : ℝ), revolve m t (listedProfile p) (r • bearing θ φ) = listedProfile p r θ * ↑(azimuth m t φ)
  --> hn : n = up_profile_size p - m  ⊢ (long)
  refine sum_le_sum fun i hi =>
    mul_le_mul_of_nonneg_left (sub_le_iff_le_add'.1 ?_) (G.radial.ball_layer_nonneg hi)
  --> i : ℕ;  hi : i ∈ range (up_half_size (2 * up_profile_kind p))  ⊢ (long)
  let r := up_ball_radius (2 * up_profile_kind p) i
  -- Whatever the partial waves are, they fit into words. That limits the growth of the misfit, so
  -- its values at the nodes give its integral.
  have wave (l) (hl : l < n) (θ) : ‖unitOf (m + l) * partialWave p l i * meridian m (m + l) θ‖ ≤
      4 * up_profile_unit p / up_sphere_gain (up_profile_kind p) i := by
    simp only [norm_mul, Complex.norm_real, norm_unitOf, partialWave, norm_eq_abs]
    --> ⊢ 1 * (|up_profile_unit p / …| * |wordValue (up_partial (up_sheet_line 5 p l + i))|) * |meridian m (m + l) θ| ≤ 4 * up_profile_unit p / ↑(up_sphere_gain (up_profile_kind p) i)
    grw [abs_meridian_le (by omega) (by omega), (isFixed_of_le (isWord_partial _).1).2,
      abs_of_nonneg (by positivity)]
    --> ⊢ 1 * (… * 1) * 4 ≤ …
    exact le_of_eq (by ring)
  have grows := ((P.polar r).mono
    ((Nat.cast_mul ..).ge.trans (Nat.cast_le.2 (le_max_left _ (up_profile_size p))))
    le_rfl).sub <| .sum (s := range n) G.eta_pos fun l hl =>
      (hasExpType_meridian G.eta_pos (m.le_add_right l) (wave l (mem_range.1 hl))).mono
        (Nat.cast_le.2 (by rw [mem_range] at hl; omega)) le_rfl
  --> grows : HasExpType (up_polar_eta (up_problem_of 1 p) (up_profile_kind p)) (↑(max (up_term_degree p 0 * up_polar_degree (up_problem_of 1 p) (up_profile_kind p)) (up_profile_size p))) (up_profile_bound p 0 + ∑ i_1 ∈ range n, 4 * up_profile_unit p / ↑(up_sphere_gain (up_profile_kind p) i)) fun x => listedProfile p r x - ∑ i_1 ∈ range n, unitOf (m + i_1) * ↑(partialWave p i_1 i) * ↑(meridian m (m + i_1) x)
  --> ⊢ (long)
  have := (Complex.re_le_norm _).trans <| (H.fan_rule G.fan_lt).norm_sphere_sub_le
    (F := fun ω =>
      (‖revolve m t (listedProfile p) (r • ω) - partialSum m t n (partialWave p · i) ω‖ ^ 2 : ℝ))
    (by fun_prop) (fun ω => ?_) ht (fun θ φ => ?_) grows.norm_sq (by positivity)
  · simpa only [integral_complex_ofReal, Complex.sub_re, Complex.ofReal_re, sum_const, card_range,
      nsmul_eq_mul, Nat.cast_mul, Nat.cast_ofNat] using! this
  --> ω : Space
  --> ⊢ ↑(‖revolve m t (listedProfile p) (r • -ω) - partialSum m t n (fun x => partialWave p x i) (-ω)‖ ^ 2) = (starRingEnd ℂ) ↑(‖revolve m t (listedProfile p) (r • ω) - partialSum m t n (fun x => partialWave p x i) ω‖ ^ 2)
  · rw [Complex.conj_ofReal, ← Complex.norm_conj, smul_neg, P.revolve_neg t₂, map_sub,
      Complex.conj_conj, partialSum, map_sum]
    --> ⊢ ↑(‖… - ∑ x ∈ range n, (starRingEnd ℂ) (unitOf (m + x) * ↑(partialWave p x i) * ↑(realY (m + x) m t (-ω)))‖ ^ 2) = ↑(‖revolve m t (listedProfile p) (r • ω) - …‖ ^ 2)
    congr 5 with l
    --> l : ℕ
    --> ⊢ (starRingEnd ℂ) (unitOf (m + l) * ↑(partialWave p l i) * ↑(realY (m + l) m t (-ω))) = unitOf (m + l) * ↑((fun x => partialWave p x i) l) * ↑(realY (m + l) m t ω)
    obtain s | s := neg_one_pow_eq_or ℂ (m + l) <;> simp [realY_neg, conj_unitOf, s]
  --> θ φ : ℝ
  --> ⊢ ↑(‖revolve m t (listedProfile p) (r • bearing θ φ) - partialSum m t n (fun x => partialWave p x i) (bearing θ φ)‖ ^ 2) = ↑(‖listedProfile p r θ - ∑ i_1 ∈ range n, unitOf (m + i_1) * ↑(partialWave p i_1 i) * ↑(meridian m (m + i_1) θ)‖ ^ 2) * (↑(azimuth m t φ) * ↑(azimuth m t φ))
  · simp only [e, partialSum, realY_bearing, Complex.ofReal_mul (meridian ..),
      ← mul_assoc _ _ (azimuth m t φ : ℂ), ← sum_mul, ← sub_mul, norm_mul, mul_pow,
      Complex.norm_real, norm_eq_abs, sq_abs]
    --> ⊢ ↑(… ^ 2 * azimuth m t φ ^ 2) = ↑(‖listedProfile p r θ - ∑ i_1 ∈ range n, unitOf (m + i_1) * ↑(partialWave p i_1 i) * ↑(meridian m (m + i_1) θ)‖ ^ 2) * ↑(azimuth m t φ) * ↑(azimuth m t φ)
    push_cast; /-> ⊢ ↑… ^ 2 * ↑(azimuth m t φ) ^ 2 = ↑… ^ 2 * ↑(azimuth m t φ) * ↑(azimuth m t φ) -/ ring

end TableChecks

end Jellium.TwoSided.Sea

end Jellium.Upper.TwoSided.Sea.Products

section Jellium.Upper.TwoSided.Sea.Tabulated

/-!
# The tables of all the profiles

This file reads `Spectra.py`. Each listed profile has a table in momentum space
(`TableChecks.isSpectrum`), and two tables give the overlap of their functions, wherever we place
them within their range (`TableChecks.overlap`).

The weight of a large sphere would magnify the rounding of a Bessel function. So the partial waves
carry nearly all of it, since they are small there.
-/

open MeasureTheory Real Finset Metric Numerics Jellium.Math Jellium.Kick Jellium.Dipoles
open scoped Shortcuts ComplexConjugate

namespace Jellium.TwoSided.Sea

/-- The table of profile `p`, with a cosine or a sine. -/
noncomputable def listedWave (p t : ℕ) : ℕ → Space → ℝ :=
  wave (up_profile_order p) t (up_profile_size p) (up_profile p)

/-- The region in which a profile is transformed. -/
def window (p : ℕ) : Set Space :=
  if up_profile_terms p = 0 then .univ else ball 0 (up_extent (2 * up_profile_kind p))

/-- The function that the table of a profile describes. A hole is moved to the larger sea. -/
noncomputable def tabulatedFun (p t : ℕ) : Space → ℂ :=
  if up_profile_kind p = 0 then synth 1 (vectorHat (up_problem_of 1 p) (up_profile_vector p) t ·)
  else (window p).indicator (listedFun p t)

variable {c kind p q t u l i j : ℕ} {r : ℝ} {g g' : RigidMotion}

theorem up_partial_mass_eq (p l : ℕ) :
    up_partial_mass p l = ∑ i ∈ range (up_half_size (2 * up_profile_kind p)),
      |wordValue (up_partial (up_sheet_line 5 p l + i))| := by
  simp only [up_partial_mass, Nat.cast_sum, sum_mul, up_modulus_mul]

/-- A sine of order 0 vanishes, and so does its table. -/
theorem listed_sine (h : up_profile_order p = 0) (x : Space) :
    listedFun p 1 x = 0 ∧ ∀ j, listedWave p 1 j x = 0 := by
  rw [listedFun, listedHat, listedWave, h]
  --> ⊢ (if up_profile_kind p = 0 ∨ up_profile_terms p ≠ 0 then revolve 0 1 (listedProfile p) else synth (up_extent (2 * up_profile_kind p + 1)) fun x => ↑(layerHat (2 * up_profile_kind p) 0 1 (up_profile_count p) (partialWave p) x)) x = 0 ∧ ∀ (j : ℕ), wave 0 1 (up_profile_size p) (up_profile p) j x = 0
  split_ifs <;> simp [revolve, azimuth, wave, realY_zero_one, synth, layerHat]

theorem abs_lt_of_inside (h : up_inside (up_word r) = 1) : |r| < 1 := by
  by_contra c; /-> c : ¬|r| < 1  ⊢ False -/ simp [up_word, c, up_inside] at h

namespace TableChecks

variable (H : TableChecks)
include H

/-- An entry of the matrix that takes partial wave `l` from the spheres in space to those in
momentum space. It includes the weights of both rules. -/
theorem isWord_hankel (G : OnGrid c kind) (hk : kind ≠ 0) (hl : l < up_most 4)
    (hj : j < up_wave_count kind) (hi : i < up_half_size (2 * kind)) :
    IsWord (up_hankel (up_sheet_line 7 kind (l * up_wave_count kind + j) + i))
      ((-1) ^ (l / 2) * (√(up_layer (2 * kind + 1) j) * √(2 / π) *
        (up_ball_layer (2 * kind) i / up_sphere_gain kind i) *
        (bessel l (up_half_radius (2 * kind + 1) j * up_ball_radius (2 * kind) i) / 2)))
      (25 * up_ulp) := by
  have depth : i < up_wave_depth kind := by rwa [up_wave_depth, ite_eq_right hk]
  have s := sheet_spec (i := l * up_wave_count kind + j) 7 G.kind_lt
    (by simpa [up_sheet_height, hk, mul_comm l] using Nat.mul_add_lt_mul_of_lt_of_lt hl hj) depth
  --> s : up_sheet_line 7 kind (l * up_wave_count kind + j) + i < up_rack_size 7 ∧ up_sheet_of 7 (up_sheet_line 7 kind (l * up_wave_count kind + j) + i) = kind ∧ up_line_of 7 kind (up_sheet_line 7 kind (l * up_wave_count kind + j) + i) = l * up_wave_count kind + j ∧ up_column_of 7 kind (up_sheet_line 7 kind (l * up_wave_count kind + j) + i) = i
  obtain ⟨small, waves, spheres⟩ := H.profiles.2.2.1 kind G.kind_lt
  --> small : up_extent (2 * kind + 1) * up_extent (2 * kind) ≤ 2048
  --> waves : ∀ j < up_wave_count kind, up_inside (up_wave_word kind j) = 1
  --> spheres : ∀ i < up_half_size (2 * kind), up_inside (up_sphere_word kind i) = 1
  simp only [up_hankel, s, digits_spec hj, up_hankel_at, ite_eq_right hk, up_wave_phase, hj, depth,
    and_self, ite_true]
  --> ⊢ IsWord (up_fix_mul (up_sign_word (l / 2)) (up_fix_mul (up_fix_mul (up_wave_word kind j) (up_sphere_word kind i)) (up_smooth_word (l + 2) (up_round 62 (up_wave_number kind j * up_ball_radius (2 * kind) i * 2251799813685248))))) … (25 * up_ulp)
  exact ((((isWord_word (waves j hj)).mul (isWord_word (spheres i hi))).mul
    (isWord_bessel (mul_pos (G.momentum.radius_pos hj) (G.radial.ball_radius_pos hi)).le
      (small.trans' (le_of_abs_le (norm_mul_le_of_le (α := ℝ) (G.momentum.abs_radius_le hj)
        (G.radial.abs_ball_radius_le hi)))))).sign _).mono rfl (by norm_num [up_mul_error, up_ulp])

variable (hp : p < up_profiles)
include hp

theorem scale_pos : 0 < up_profile_scale p :=
  pos_of_mul_pos_left
    ((div_pos_iff_of_pos_right two_pos).1 (H.factors.2 p hp).1) (Nat.cast_nonneg _)

/-- The rounding error of an entry. -/
theorem entry (hk : up_profile_kind p ≠ 0) (hj : j < up_wave_count (up_profile_kind p))
    (hl : l < up_profile_size p - up_profile_order p) :
    letI q := 2 * up_profile_kind p
    |up_profile p (up_profile_order p + l) j - √(up_layer (q + 1) j) *
        hankel q (up_profile_order p + l) (partialWave p l) (up_half_radius (q + 1) j)| ≤
      2 * up_profile_unit p * (25 * up_partial_mass p l + (3 * up_half_size q : ℕ)) * up_ulp := by
  obtain ⟨inside, s⟩ := sheet_spec 6 hp hl hj
  --> inside : up_sheet_line 6 p l + j < up_rack_size 6
  --> s : up_sheet_of 6 (up_sheet_line 6 p l + j) = p ∧ up_line_of 6 p (up_sheet_line 6 p l + j) = l ∧ up_column_of 6 p (up_sheet_line 6 p l + j) = j
  apply H.profiles.2.2.2.1 at inside
  --> inside : up_inside (up_spectrum (up_sheet_line 6 p l + j)) = 1
  have size := H.size_le hp hk
  --> size : up_profile_size p ≤ up_most 4 ∧ up_most 4 ≤ up_most 0 ∧ up_most 0 ≤ 99
  have pos := H.scale_pos hp
  --> pos : 0 < up_profile_scale p
  rw [up_profile, up_profile_word, ite_eq_left (by omega), Nat.add_sub_cancel_left]
  --> ⊢ |up_profile_scale p * up_fix_value 1 (up_spectrum (up_sheet_line 6 p l + j)) - …| ≤ …
  simp only [up_spectrum, s, up_spectrum_at, up_wave_depth, ite_eq_right hk, Nat.not_lt_zero,
    false_and, ↓reduceIte, ↓← up_fix_mul.eq_1] at inside ⊢
  --> inside : up_inside (up_total (up_profile_lift p) (up_half_size (2 * up_profile_kind p)) (∑ x ∈ range (up_half_size (2 * up_profile_kind p)), up_fix_mul (up_partial (up_sheet_line 5 p l + x)) (up_hankel (up_sheet_line 7 (up_profile_kind p) ((up_profile_order p + l) * up_wave_count (up_profile_kind p) + j) + x)))) = 1
  --> ⊢ |up_profile_scale p * up_fix_value 1 (up_total (up_profile_lift p) (up_half_size (2 * up_profile_kind p)) (∑ x ∈ range (up_half_size (2 * up_profile_kind p)), up_fix_mul (up_partial (up_sheet_line 5 p l + x)) (up_hankel (up_sheet_line 7 (up_profile_kind p) ((up_profile_order p + l) * up_wave_count (up_profile_kind p) + j) + x)))) - …| ≤ …
  refine le_of_eq_of_le (congrArg _ ?_) ((norm_mul_le_of_le (norm_of_nonneg pos.le).le
    ((IsWord.sum fun i hi => (isWord_partial _).weigh
      (H.isWord_hankel (H.grid p) hk (by omega) hj hi)).word inside).2).trans_eq ?_)
  · simp only [mul_sub, hankel, mul_sum, partialWave, up_profile_unit]
    exact congrArg _ (sum_congr rfl fun i _ => by ring)
  --> ⊢ up_profile_scale p * (↑(up_profile_lift p) * ∑ i ∈ …, (|wordValue (up_partial (up_sheet_line 5 p l + i))| * (25 * up_ulp) + 0 + 3 * up_ulp)) = …
  · simp only [add_zero, sum_add_distrib, ← sum_mul, ← up_partial_mass_eq, sum_const, card_range,
      up_profile_unit, Nat.cast_mul]
    --> ⊢ up_profile_scale p * (↑(up_profile_lift p) * (up_partial_mass p l * (25 * up_ulp) + … • 3 * up_ulp)) = 2 * (up_profile_scale p * ↑(up_profile_lift p) / 2) * (25 * up_partial_mass p l + ↑3 * ↑(up_half_size (2 * up_profile_kind p))) * up_ulp
    ring

/-- The computed table is the transform of the partial waves, up to rounding, and that transform is
smooth enough for the rule in momentum space. -/
theorem isTable (hk : up_profile_kind p ≠ 0) (ht : t < up_copies (up_profile_order p)) :
    IsTable (2 * up_profile_kind p + 1) (up_spectrum_degree (up_profile_kind p)) (listedHat p t)
      (listedWave p t) (up_spectrum_growth p) (up_profile_rounding p) (up_profile_norm p) := by
  have G := H.grid p
  --> G : OnGrid (up_problem_of 1 p) (up_profile_kind p)
  simp only [up_spectrum_degree, up_spectrum_growth, up_profile_norm, up_profile_rounding,
    listedWave, listedHat, up_profile_count, hk, ↓reduceIte]
  refine G.radial.isTable (S := (up_profile_unit p * up_partial_mass p ·)) G.momentum ht
    (by have := H.size_le hp hk; omega) (fun l => ?_) fun _ hj _ => H.entry hp hk hj
  --> l : ℕ
  --> ⊢ ∑ i ∈ range (up_half_size (2 * up_profile_kind p)), |up_ball_layer (2 * up_profile_kind p) i * partialWave p l i| ≤ up_profile_unit p * up_partial_mass p l
  rw [up_partial_mass_eq, mul_sum]
  --> ⊢ … ≤ ∑ i ∈ range (up_half_size (2 * up_profile_kind p)), up_profile_unit p * |wordValue (up_partial (up_sheet_line 5 p l + i))|
  refine sum_le_sum fun i hi => ?_
  --> i : ℕ;  hi : i ∈ range (up_half_size (2 * up_profile_kind p))
  --> ⊢ |up_ball_layer (2 * up_profile_kind p) i * partialWave p l i| ≤ up_profile_unit p * |wordValue (up_partial (up_sheet_line 5 p l + i))|
  grw [partialWave, ← mul_assoc, mul_div_left_comm, abs_mul, abs_mul,
    abs_lt_of_inside ((H.profiles.2.2.1 _ G.kind_lt).2.2 i (mem_range.1 hi)), mul_one,
    abs_of_pos (H.factors.2 p hp).1]

/-- **Each listed profile is tabulated.** -/
theorem isSpectrum (ht : t < up_copies (up_profile_order p)) :
    IsSpectrum (2 * up_profile_kind p + 1) (up_spectrum_degree (up_profile_kind p))
      (tabulatedFun p t) (listedWave p t)
      (up_spectrum_growth p) (up_profile_error p) (up_profile_norm p) (up_profile_rest p) := by
  have G := H.grid p
  --> G : OnGrid (up_problem_of 1 p) (up_profile_kind p)
  rw [tabulatedFun, window, up_profile_error, up_profile_rest, listedFun]
  -- There are three cases: a hole, a function that is made from its transform, and a sum of terms.
  by_cases hk : up_profile_kind p = 0
  --> hk : up_profile_kind p = 0  ⊢ (long)
  · have size := (ite_eq_left hk).mp (H.profiles.2.2.2.2 p hp)
    --> size : up_profile_order p = up_vector_order (up_problem_of 1 p) (up_profile_vector p) ∧ up_profile_size p = up_degrees (up_problem_of 1 p)
    --> ⊢ (long)
    simp only [up_spectrum_degree, up_spectrum_growth, up_profile_norm, up_profile_rounding, hk,
      up_profile_terms, listedWave, up_profile_count, ↓reduceIte, size.2, zero_add]
    exact (hk ▸ G).isSpectrum_vector _ H.profiles.1 size.1 ht
  --> hk : ¬up_profile_kind p = 0  ⊢ (long)
  have T := H.isTable hp hk ht
  --> T : IsTable (2 * up_profile_kind p + 1) (up_spectrum_degree (up_profile_kind p)) (listedHat p t) (listedWave p t) (up_spectrum_growth p) (up_profile_rounding p) (up_profile_norm p)
  --> ⊢ (long)
  by_cases terms : up_profile_terms p = 0 <;> simp only [hk, terms, ne_eq, not_true,
    not_false_eq_true, false_or, ↓reduceIte, Set.indicator_univ]
  --> terms : up_profile_terms p = 0
  --> ⊢ IsSpectrum (2 * up_profile_kind p + 1) … (synth (up_extent (2 * up_profile_kind p + 1)) fun x => ↑(listedHat p t x)) (listedWave p t) (up_spectrum_growth p) (0 + up_profile_rounding p) (up_profile_norm p) 0
  · exact ⟨_, _, _, hasTransform_synth _ fromLayers.2, T, rfl, by simp [listedHat]⟩
  --> terms : ¬up_profile_terms p = 0  ⊢ (long)
  have P := (H.product hp hk).1
  --> P : FitsGrid (up_problem_of 1 p) (up_profile_kind p) (up_polar_degree (up_problem_of 1 p) (up_profile_kind p)) (up_profile_order p) (up_term_degree p 0) (up_profile_bound p 0) (listedProfile p)
  --> ⊢ (long)
  have t₂ := lt_two_of_copies ht
  --> t₂ : t < 2  ⊢ (long)
  have grows (ω) := P.hasExpType_revolve (ω := ω) t₂
  --> grows : ∀ (ω : Space), ‖ω‖ = 1 → HasExpType (up_ball_strip (2 * up_profile_kind p)) (↑(up_term_degree p 0)) (1.5 * up_profile_bound p 0) fun r => revolve (up_profile_order p) t (listedProfile p) (r • ω)
  --> ⊢ (long)
  have fit := H.misfit hp hk terms ht
  --> fit : (layerSq (2 * up_profile_kind p) fun i ω => revolve (up_profile_order p) t (listedProfile p) (up_ball_radius (2 * up_profile_kind p) i • ω) - partialSum (up_profile_order p) t (up_profile_count p) (fun x => partialWave p x i) ω) ≤ up_unfit p
  --> ⊢ (long)
  refine ⟨_, _, _, G.radial.hasTransform (P.revolve_spec t₂).1 (Nat.cast_nonneg _) grows
      G.momentum.extent_pos.le fromLayers fit, T, rfl,
    (G.radial.integral_rest_le
      (P.revolve_spec t₂).1 (Nat.cast_nonneg _) grows fromLayers T fit).trans_eq
      (congrArg (up_unseen _ _ _ _ _ · _ _ _) (sum_congr rfl fun i _ => congrArg _ ?_))⟩
  --> i : ℕ;  x✝ : i ∈ range (up_half_size (2 * up_profile_kind p))
  --> ⊢ ∫ (ω : Space), ‖(fun i => partialSum (up_profile_order p) t (up_profile_count p) fun x => partialWave p x i) i ω‖ ^ 2 ∂sphereMeasure = (up_profile_unit p / ↑(up_sphere_gain (up_profile_kind p) i) * up_ulp) ^ 2 * ∑ l ∈ range (up_profile_count p), ↑(up_modulus (up_partial (up_sheet_line 5 p l + i))) ^ 2
  rw [integral_norm_partialSum_sq ht, mul_sum]
  --> ⊢ ∑ l ∈ range (up_profile_count p), partialWave p l i ^ 2 = ∑ i_1 ∈ range (up_profile_count p), … * ↑(up_modulus (up_partial (up_sheet_line 5 p i_1 + i))) ^ 2
  exact sum_congr rfl fun l _ => by
    --> l : ℕ;  x✝ : l ∈ range (up_profile_count p)
    --> ⊢ partialWave p l i ^ 2 = … * ↑(up_modulus (up_partial (up_sheet_line 5 p l + i))) ^ 2
    rw [partialWave, mul_pow, ← sq_abs (wordValue _), ← up_modulus_mul]; /-> ⊢ (up_profile_unit p / …) ^ 2 * (… * up_ulp) ^ 2 = (up_profile_unit p / ↑(up_sphere_gain (up_profile_kind p) i) * up_ulp) ^ 2 * ↑(up_modulus (up_partial (up_sheet_line 5 p l + i))) ^ 2 -/ ring

/-- The norm of a profile near and beyond the edge of its window. -/
theorem fade (h : up_profile_terms p ≠ 0) (ht : t < 2) :
    NormLe
      (volume.restrict (ball 0 (up_extent (2 * up_profile_kind p) - up_range (up_profile_kind p)))ᶜ)
      (listedFun p t) (up_profile_fade p) :=
  listedFun_eq h t ▸ (H.product hp (kind_ne_zero h)).elim (·.normLe_revolve ht)

theorem listedFun_hole (hk : up_profile_kind p = 0) (ht : t < 2) :
    listedFun p t = (fermi (up_profile_sea p)).stretch (tabulatedFun p t) := by
  ext x
  --> x : Space  ⊢ listedFun p t x = (fermi (up_profile_sea p)).stretch (tabulatedFun p t) x
  simp only [listedFun, listedProfile, tabulatedFun, up_profile_sea, hk, true_or, ite_true,
    ((ite_eq_left hk).mp (H.profiles.2.2.2.2 p hp)).1, (hk ▸ H.grid p).synth_vectorHat ht,
    (H.grid p).vector_value ht]

/-- Every listed function is square integrable. -/
theorem memLp (ht : t < 2) : MemLp (listedFun p t) 2 := by
  by_cases hk : up_profile_kind p = 0
  --> hk : up_profile_kind p = 0
  · rw [H.listedFun_hole hp hk ht, tabulatedFun, ite_eq_left hk]
    --> ⊢ MemLp ((fermi (up_profile_sea p)).stretch (synth 1 fun x => ↑(vectorHat (up_problem_of 1 p) (up_profile_vector p) t x))) 2 volume
    exact Fermi.memLp_stretch _ (hasTransform_synth _ (by fun_prop)).1
  --> hk : ¬up_profile_kind p = 0
  rw [listedFun]
  --> ⊢ MemLp (if up_profile_kind p = 0 ∨ up_profile_terms p ≠ 0 then revolve (up_profile_order p) t (listedProfile p) else synth (up_extent (2 * up_profile_kind p + 1)) fun x => ↑(listedHat p t x)) 2 volume
  split_ifs
  swap
  --> h✝ : ¬(up_profile_kind p = 0 ∨ up_profile_terms p ≠ 0)
  --> ⊢ MemLp (synth (up_extent (2 * up_profile_kind p + 1)) fun x => ↑(listedHat p t x)) 2 volume
  · exact (hasTransform_synth _ fromLayers.2).1
  --> h✝ : up_profile_kind p = 0 ∨ up_profile_terms p ≠ 0
  --> ⊢ MemLp (revolve (up_profile_order p) t (listedProfile p)) 2 volume
  · obtain ⟨P, fade⟩ := H.product hp hk
    --> P : FitsGrid (up_problem_of 1 p) (up_profile_kind p) (up_polar_degree (up_problem_of 1 p) (up_profile_kind p)) (up_profile_order p) (up_term_degree p 0) (up_profile_bound p 0) (listedProfile p)
    --> fade : Fades (up_extent (2 * up_profile_kind p) - up_range (up_profile_kind p)) (listedProfile p) (up_profile_bound p 1)
    exact ((memLp_indicator_ball _ (P.revolve_spec ht).1).2.add
      ((NormLe.indicator_iff measurableSet_ball.compl).2 (P.normLe_revolve ht fade)).1).ae_eq
      (.of_eq (Set.indicator_self_add_compl ..))

/-- **The tables give the overlaps** of two profiles of one kind and in the same units, if both have
terms or neither has. -/
theorem overlap (hq : q < up_profiles) (ht : t < 2) (hu : u < 2)
    (alike : up_profile_terms p = 0 ↔ up_profile_terms q = 0)
    (e : up_profile_kind p = up_profile_kind q) (sea : up_profile_sea p = up_profile_sea q)
    (hr : ‖g 0 - g' 0‖ ≤ up_range (up_profile_kind p)) :
    ‖overlap g g' (listedFun p t) (listedFun q u) - waveOverlap (up_wave_count (up_profile_kind p))
        (up_fermi (up_profile_sea p) * up_wave_number (up_profile_kind p) ·) g g'
        (listedWave p t) (listedWave q u)‖ ≤
      up_overlap_error p q r := by
  -- There is nothing to prove for a sine of order 0.
  wlog h : t < up_copies (up_profile_order p) ∧ u < up_copies (up_profile_order q) generalizing t u
  --> this : ∀ {t u : ℕ}, t < 2 → u < 2 → t < up_copies (up_profile_order p) ∧ u < up_copies (up_profile_order q) → ‖Dipoles.overlap g g' (listedFun p t) (listedFun q u) - waveOverlap (up_wave_count (up_profile_kind p)) (fun x => up_fermi (up_profile_sea p) * up_wave_number (up_profile_kind p) x) g g' (listedWave p t) (listedWave q u)‖ ≤ up_overlap_error p q r
  --> h : ¬(t < up_copies (up_profile_order p) ∧ u < up_copies (up_profile_order q))
  · refine le_trans ?_ (this two_pos two_pos (by simp [up_copies]))
    --> ⊢ … ≤ ‖Dipoles.overlap g g' (listedFun p 0) (listedFun q 0) - waveOverlap (up_wave_count (up_profile_kind p)) (fun x => up_fermi (up_profile_sea p) * up_wave_number (up_profile_kind p) x) g g' (listedWave p 0) (listedWave q 0)‖
    obtain h | h : up_profile_order p = 0 ∧ t = 1 ∨ up_profile_order q = 0 ∧ u = 1 := by
      simp only [up_copies] at h; /-> h : ¬(t < min (up_profile_order p) 1 + 1 ∧ u < min (up_profile_order q) 1 + 1) -/ omega
    all_goals
      exact le_of_eq_of_le (by simp [Dipoles.overlap, waveOverlap, h.2, listed_sine h.1])
        (norm_nonneg _)
  -- First shrink both functions or cut them off at their windows, and then use their tables.
  --> h : t < up_copies (up_profile_order p) ∧ u < up_copies (up_profile_order q)
  rw [up_fermi_eq, ← waveOverlap_shrink]
  --> ⊢ ‖… - waveOverlap (up_wave_count (up_profile_kind p)) (up_wave_number (up_profile_kind p)) (shrink (fermi (up_profile_sea p)) g) (shrink (fermi (up_profile_sea p)) g') (listedWave p t) (listedWave q u)‖ ≤ up_overlap_error p q r
  refine (norm_sub_le_via ?_
    ((H.isSpectrum hp h.1).norm_overlap_sub_le (e ▸ H.isSpectrum hq h.2 :) (hr.trans' ?_))).trans_eq
    ((add_comm ..).trans (congrArg (· + _) ?_))
  --> ⊢ ‖… - Dipoles.overlap … … (tabulatedFun p t) (tabulatedFun q u)‖ ≤ up_profile_fade p * up_profile_fade q
  · by_cases hole : up_profile_kind p = 0
    --> hole : up_profile_kind p = 0
    · rw [H.listedFun_hole hp hole ht, H.listedFun_hole hq (e ▸ hole) hu, ← sea, overlap_stretch]
      --> ⊢ ‖… - Dipoles.overlap (shrink (fermi (up_profile_sea p)) g) (shrink (fermi (up_profile_sea p)) g') (tabulatedFun p t) (tabulatedFun q u)‖ ≤ …
      · simp [up_profile_fade, up_profile_bound, up_profile_terms, hole]
      --> ⊢ tabulatedFun p t = 0 ∨ 0 < ↑(fermi (up_profile_sea p))
      · simpa [tabulatedFun, up_profile_sea, hole] using (hole ▸ H.grid p).synth_eq_zero_or_pos
    --> hole : ¬up_profile_kind p = 0
    simp only [tabulatedFun, up_profile_sea, ← e, ite_eq_right hole, shrink_eq_self fermi_zero]
    --> ⊢ ‖… - Dipoles.overlap g g' ((window p).indicator (listedFun p t)) ((window q).indicator (listedFun q u))‖ ≤ …
    by_cases hk : up_profile_terms p = 0
    --> hk : up_profile_terms p = 0
    · simp [window, ← alike, hk, up_profile_fade, up_profile_bound]
    --> hk : ¬up_profile_terms p = 0
    simp only [window, ← alike, ite_eq_right hk, ← e]
    --> ⊢ ‖… - Dipoles.overlap g g' ((ball 0 (up_extent (2 * up_profile_kind p))).indicator (listedFun p t)) ((ball 0 (up_extent (2 * up_profile_kind p))).indicator (listedFun q u))‖ ≤ …
    exact norm_overlap_sub_window hr (H.memLp hp ht) (H.memLp hq hu) (H.fade hp hk ht)
      (e ▸ H.fade hq (mt alike.2 hk) hu)
  --> ⊢ ‖(shrink (fermi (up_profile_sea p)) g) 0 - (shrink (fermi (up_profile_sea p)) g') 0‖ ≤ ‖g 0 - g' 0‖
  · grw [shrink_sub, norm_smul_of_nonneg (Fermi.nonneg _), Fermi.le_one, one_mul]
  · simp only [up_profile_slack, up_profile_alias, aliasing, e]

end TableChecks

end Jellium.TwoSided.Sea

end Jellium.Upper.TwoSided.Sea.Tabulated

section Jellium.Upper.TwoSided.Sea.Identities

/-!
# What the members are

A *member* is a profile with a cosine or a sine. We multiply out the terms of `Factors.py`, to see
that each code gives the function that is promised there.

A member is defined by its key, whether it is listed or not. So these identities need no checks, and
a certificate may list just the members that it uses.
-/

open MeasureTheory Real Finset Numerics Jellium.Math Jellium.Kick
open Complex (I)
open scoped Shortcuts ComplexConjugate ComplexInnerProductSpace

namespace Jellium.TwoSided.Sea

/-- The function that member `m` stands for. -/
noncomputable def member (m : ℕ) : Space → ℂ := listedFun (m / 2) (m % 2)

variable {c kind code m n t v z : ℕ} (r θ : ℝ) (x : Space)

theorem conj_root (c : ℕ) : conj (rootProfile c r θ) = (rootProfile c r θ)⁻¹ :=
  (Complex.inv_eq_conj (norm_cis _)).symm

theorem root_ne_zero (c : ℕ) : rootProfile c r θ ≠ 0 := Complex.exp_ne_zero _

theorem conj_vectorProfile (V : VectorChecks c) (hz : z < 2) :
    vectorProfile c (up_vectors c + (z + 4)) r θ =
      conj (vectorProfile c (up_vectors c + z) r θ) := by
  simp (disch := omega) only [vectorProfile, up_vector_size, V.extra_order, map_sum, up_vector,
    ite_eq_right, ite_eq_left, Nat.add_sub_assoc, Nat.sub_self, add_zero]
  --> ⊢ ∑ x ∈ range (up_sector c 0), ↑((-1) ^ up_level x * (2 * up_ulp * up_vector_data c (up_vectors c + z) x)) * basisProfile (seaOf c) 0 x r θ = ∑ x ∈ range (up_sector c 0), (starRingEnd ℂ) (↑(2 * up_ulp * up_vector_data c (up_vectors c + z) x) * basisProfile (seaOf c) 0 x r θ)
  exact sum_congr rfl fun i _ => by simp [basisProfile, conj_unitOf, map_ofNat]; /-> i : ℕ;  x✝ : i ∈ range (up_sector c 0)  ⊢ (-1) ^ up_level i * (2 * ↑up_ulp * ↑(up_vector_data c (up_vectors c + z) i)) * (unitOf (up_level i) * (↑(seaRadial (seaOf c) (up_level i) r) * ↑(meridian 0 (up_ell 0 i) θ))) = 2 * ↑up_ulp * ↑(up_vector_data c (up_vectors c + z) i) * ((-1) ^ up_level i * unitOf (up_level i) * (↑(seaRadial (seaOf c) (up_level i) r) * ↑(meridian 0 (up_ell 0 i) θ))) -/ ring

theorem atomProfile_at (c n : ℕ) :
    atomProfile c (8 * n + 2) = formProfile c 0 n ∧ atomProfile c (8 * n + 3) = formProfile c 1 n ∧
    atomProfile c (8 * n + 6) = fun r θ => rootProfile c r θ * vectorProfile c n r θ := by
  simp [atomProfile, Nat.mul_add_div, Nat.add_mod _ _ 2, Nat.mul_mod _ _ 2]

theorem atomProfile_values (c : ℕ) :
    atomProfile c 0 = 1 ∧ atomProfile c 1 = pointProfile c ∧ atomProfile c 2 = formProfile c 0 0 ∧
    atomProfile c 4 = rootProfile c - 1 ∧ atomProfile c 5 = kickProfile c :=
  ⟨rfl, rfl, rfl, rfl, rfl⟩

attribute [local simp] up_terms up_term_atom up_term_weight atomProfile_at atomProfile_values

theorem codedProfile_values (c : ℕ) :
    codedProfile c 0 2 = pointProfile c ∧
    codedProfile c 0 3 = (fun r θ => conj (kickProfile c r θ)) ∧
    codedProfile c 0 4 = fun r θ => mix (up_field_weight c) (kickProfile c r θ) := by
  simp [funext_iff, codedProfile, mix]

/-- The profiles that are linear in one vector. -/
theorem codedProfile_vector (c v : ℕ) :
    letI u := cis (kickAngle c r θ)
    letI g := vectorProfile c v r θ; letI P code := codedProfile c v code r θ
    P 8 = (up_eigenvalue c v : ℂ)⁻¹ * (u * g) - conj g ∧
    P 10 = (up_eigenvalue c v : ℂ)⁻¹ * ((u - 1) * g) ∧ P 11 = (u - 1) * g ∧
    P 12 = (conj u - 1) * P 8 := by
  have := root_ne_zero r θ c
  --> this : rootProfile c r θ ≠ 0
  and_intros <;> simp [codedProfile, sum_range_succ, mix, ← rootProfile_sq, conj_root,
    -mul_eq_mul_left_iff, -mul_eq_mul_right_iff] <;> field

theorem codedProfile_surplus (h : (up_eigenvalue c v : ℂ) ≠ 0) :
    codedProfile c v 9 r θ =
      codedProfile c v 8 r θ + up_eigenvalue c v * conj (codedProfile c v 8 r θ) := by
  simp [codedProfile, sum_range_succ, mix, map_ofNat]; field

/-- The products of a mode's profiles with a part of the dressed hole. -/
theorem codedProfile_mixed (V : VectorChecks c) (hz : z < 2) (v : ℕ) :
    letI k := vectorProfile c (up_vectors c + z) r θ
    codedProfile c (v * 2 + z) 13 r θ = cis (kickAngle c r θ) * vectorProfile c v r θ * k ∧
    codedProfile c (v * 2 + z) 14 r θ = codedProfile c v 8 r θ * k ∧
    codedProfile c (v * 2 + z) 15 r θ = codedProfile c v 9 r θ * k := by
  and_intros <;> simp [codedProfile, sum_range_succ, mix, ← rootProfile_sq, digits_spec hz,
    conj_vectorProfile r θ V hz] <;> ring

/-- The density of the lower dressed hole, which the kick doesn't change. -/
theorem codedProfile_halo (c : ℕ) :
    letI k z := vectorProfile c (up_vectors c + z) r θ
    letI g := cis (kickAngle c r θ) * (k 0 - I * k 1)
    codedProfile c 0 16 r θ - I * codedProfile c 0 17 r θ = conj g * g := by
  have := root_ne_zero r θ c
  --> this : rootProfile c r θ ≠ 0
  simp [codedProfile, sum_range_succ, mix, ← rootProfile_sq, conj_root]
  grind [Complex.I_sq]

/-- The densities of both dressed holes in one function, and that of the kick. -/
theorem codedProfile_far (c : ℕ) :
    letI k z := vectorProfile c (up_vectors c + z) r θ
    codedProfile c 0 0 r θ = (1 - I) / 2 * ‖k 0 + I * k 1‖ ^ 2 + (1 + I) / 2 * ‖k 0 - I * k 1‖ ^ 2 ∧
    codedProfile c 1 3 r θ = up_gain c 0 * ‖conj (cis (kickAngle c r θ)) - 1‖ ^ 2 := by
  have := root_ne_zero r θ c
  --> this : rootProfile c r θ ≠ 0
  constructor <;> simp [codedProfile, sum_range_succ, mix, ← rootProfile_sq, conj_root, kickProfile,
    ← Complex.conj_mul'] <;> grind [Complex.I_sq]

namespace OnGrid

theorem member_digits (H : OnGrid c kind) (hs : code < 256) (hm : m < 256) (ht : t < 2) :
    letI p := up_member c kind v code m t / 2
    up_profile_kind p = kind ∧ up_profile_order p = m ∧ up_member c kind v code m t % 2 = t ∧
    up_problem_of 1 p = c ∧ up_profile_vector p = v ∧ up_profile_code p = code := by
  simp only [up_member, mul_comm 2, up_profile_kind, H.find, up_profile_order, up_profile_code,
    up_profile_vector, digits_spec hs, digits_spec hm, digits_spec ht, and_self]

theorem terms_ne_zero (H : OnGrid c kind) (hs : code < 19) (hm : m < 256) (ht : t < 2)
    (hk : kind ≠ 0) : up_profile_terms (up_member c kind v code m t / 2) ≠ 0 := by
  simp only [up_profile_terms, H.member_digits (hs.trans (by simp)) hm ht, ite_eq_right hk,
    up_terms]
  --> ⊢ (if code = 5 ∨ code = 8 then 2 else if code = 0 ∨ code = 6 ∨ code = 9 then 4 else if code = 7 then 5 else if code < 15 then 1 else if code < 18 then 2 else if code = 18 then 3 else 0) ≠ 0
  split_ifs <;> omega

/-- Decoding the number of a member. -/
theorem member_spec (H : OnGrid c kind) (hs : code < 19) (hm : m < 256) (ht : t < 2) :
    up_profile_kind (up_member c kind v code m t / 2) = kind ∧
    up_profile_order (up_member c kind v code m t / 2) = m ∧ up_member c kind v code m t % 2 = t ∧
    member (up_member c kind v code m t) =
      revolve m t (if kind = 0 then vectorProfile c v else codedProfile c v code) := by
  simp only [member, listedFun, listedProfile, H.member_digits (hs.trans (by simp)) hm ht, true_and]
  --> ⊢ (if kind = 0 ∨ up_profile_terms (up_member c kind v code m t / 2) ≠ 0 then … else synth (up_extent (2 * kind + 1)) fun x => ↑(listedHat (up_member c kind v code m t / 2) t x)) = revolve m t (if kind = 0 then vectorProfile c v else codedProfile c v code)
  exact ite_eq_left (or_iff_not_imp_left.2 (H.terms_ne_zero hs hm ht))

theorem member_single (H : OnGrid c kind) (hk : kind ≠ 0) (h : code < 19) :
    member (up_member c kind v code 0 0) = axial (codedProfile c v code) := by
  rw [(H.member_spec h (by simp) two_pos).2.2.2, ite_eq_right hk, revolve_zero_zero]

theorem member_field (H : OnGrid c kind) (hk : kind ≠ 0) :
    member (up_member c kind 0 4 0 0) = localField c := funext fun x => by
  --> ⊢ member (up_member c kind 0 4 0 0) x = localField c x
  rw [H.member_single hk (by simp), (codedProfile_values c).2.2, localField, seaKick_eq]; /-> ⊢ axial (fun r θ => mix (up_field_weight c) (kickProfile c r θ)) x = mix (up_field_weight c) (cis (kickAngle c ‖x‖ (colatitude x)) - 1) -/ rfl

theorem member_unkick (H : OnGrid c kind) (hk : kind ≠ 0) :
    member (up_member c kind 0 3 0 0) x = conj (seaKick c x) - 1 := by
  simp [H.member_single hk, axial, codedProfile_values, kickProfile, seaKick_eq]

variable (H : OnGrid c 0)
include H

theorem member_wide (h : code < 19) :
    member (up_wide c code) x = codedProfile c 0 code ‖x‖ (colatitude x) :=
  congrFun ((H.onGrid H.problem_lt).member_single one_ne_zero h) x

theorem member_probe : member (up_member c 0 v 0 0 0) = axial (vectorProfile c v) := by
  simp [H.member_spec, revolve_zero_zero]

/-- The member for the rest of the defect, with the gain that makes it bound the rest of the
amplitude. -/
theorem tail (n : ℕ) :
    member (up_member c 3 n 1 0 0) x =
      (up_gain c n / up_sea : ℝ) * restForm (seaBasis (seaOf c)) c n x := by
  rw [(H.onGrid H.problem_lt le_rfl).member_single three_ne_zero (by simp)]
  --> ⊢ axial (codedProfile c n 1) x = ↑(up_gain c n / up_sea) * restForm (seaBasis (seaOf c)) c n x
  simp [axial, codedProfile, mix, H.form_value, formMul_eq, restForm]
  --> ⊢ -↑(up_gain c n) / ↑up_sea * (matrixForm (seaBasis (seaOf c)) c 1 (fun x1 x2 => (starRingEnd ℂ) x1 * x2) x + vectorForm (seaBasis (seaOf c)) c n (fun v => up_excited c v) (fun x1 x2 => (starRingEnd ℂ) x1 * x2) x) = ↑(up_gain c n) / ↑up_sea * (-vectorForm (seaBasis (seaOf c)) c n (up_excited c) (fun x1 x2 => (starRingEnd ℂ) x1 * x2) x + -matrixForm (seaBasis (seaOf c)) c 1 (fun x1 x2 => (starRingEnd ℂ) x1 * x2) x)
  ring

/-- The members for the two approximate densities. -/
theorem density :
    member (up_wide c 6) x = transitionForm (seaBasis (seaOf c)) c x ∧
    member (up_wide c 7) x = densityForm (seaBasis (seaOf c)) c x := by
  have none (w mul) : vectorForm (seaBasis (seaOf c)) c 0 w mul x = 0 := sum_range_zero _
  constructor <;>
    simp [H.member_wide, codedProfile, sum_range_succ, mix, H.form_value, formMul_eq, densityForm,
      transitionForm, restForm, seaDensity, localField, kickProfile, seaKick_eq, none] <;> ring

/-- The member for the kick times the product of the two dressed holes. -/
theorem source :
    member (up_wide c 5) x =
      seaKick c x * (member (up_member c 0 (up_vectors c + 0) 0 0 0) x ^ 2 +
        member (up_member c 0 (up_vectors c + 1) 0 0 0) x ^ 2) := by
  simp [H.member_wide, H.member_spec, codedProfile, mix, revolve, sum_range_succ, seaKick_eq,
    ← rootProfile_sq, axial]
  ring

theorem toFun_vector (ht : t < 2) :
    (seaVector (seaBasis (seaOf c)) c v t).toFun =ᵐ[volume]
      revolve (up_vector_order c v) t (vectorProfile c v) :=
  (toFun_hole (fermiProj_seaVector ..)).trans (.of_forall (H.vector_value ht))

/-- The members for the extra vectors. -/
theorem toFun_extra (V : VectorChecks c) (z : ℕ) (hz : z < 6 := by omega) :
    (seaVector (seaBasis (seaOf c)) c (up_vectors c + z) 0).toFun =ᵐ[volume]
      axial (vectorProfile c (up_vectors c + z)) := by
  simpa only [V.extra_order z hz, revolve_zero_zero] using
    H.toFun_vector (v := up_vectors c + z) two_pos

end OnGrid

end Jellium.TwoSided.Sea

end Jellium.Upper.TwoSided.Sea.Identities

section Jellium.Upper.TwoSided.Sea.Wide

/-!
# Norms and inner products of listed members

The tables that give the overlaps of two dipoles also give those of one dipole with itself.
-/

open MeasureTheory Real Finset Metric Numerics Jellium.Math Jellium.Kick Jellium.Dipoles
open scoped Shortcuts ComplexConjugate

namespace Jellium.TwoSided.Sea

/-- Member `m` is listed, has a window, is of this kind, and isn't a sine of order 0. -/
structure IsListed (kind m : ℕ) : Prop where
  checks : TableChecks
  listed : m / 2 < up_profiles
  terms : up_profile_terms (m / 2) ≠ 0
  kind_eq : up_profile_kind (m / 2) = kind
  twist_lt : m % 2 < up_copies (up_profile_order (m / 2))

/-- Member `m` is listed, and symmetric about the axis. -/
structure IsPlain (kind m : ℕ) : Prop extends IsListed kind m where
  order_eq : up_profile_order (m / 2) = 0

variable {c kind code m n t v : ℕ}

theorem TableChecks.isListed (H : TableChecks) (G : OnGrid c kind) (hk : kind ≠ 0) (h : code < 19)
    (hm : m < 256) (ht : t < up_copies m) (listed : up_member c kind v code m t / 2 < up_profiles) :
    IsListed kind (up_member c kind v code m t) :=
  have s := G.member_spec (v := v) h hm (lt_two_of_copies ht)
  ⟨H, listed, G.terms_ne_zero h hm (lt_two_of_copies ht) hk, s.1, by simpa only [s]⟩

theorem TableChecks.isPlain (H : TableChecks) (G : OnGrid c kind) (hk : kind ≠ 0) (h : code < 19)
    (listed : up_member c kind 0 code 0 0 / 2 < up_profiles) :
    IsPlain kind (up_member c kind 0 code 0 0) :=
  ⟨H.isListed G hk h (by simp) (Nat.succ_pos _) listed, (G.member_spec h (by simp) two_pos).2.1⟩

namespace IsListed

variable (h : IsListed kind m)
include h

theorem revolve_spec :
    Continuous (member m) ∧
    ∀ r θ φ : ℝ, member m (r • bearing θ φ) =
      listedProfile (m / 2) r θ * azimuth (up_profile_order (m / 2)) (m % 2) φ := by
  rw [member, listedFun_eq h.terms]
  --> ⊢ Continuous (revolve (up_profile_order (m / 2)) (m % 2) (listedProfile (m / 2))) ∧ ∀ (r θ φ : ℝ), revolve (up_profile_order (m / 2)) (m % 2) (listedProfile (m / 2)) (r • bearing θ φ) = …
  exact (h.checks.product h.listed (kind_ne_zero h.terms)).1.revolve_spec (m.mod_lt two_pos)

theorem continuous : Continuous (member m) := h.revolve_spec.1

theorem mirror (x : Space) : member m (-x) = conj (member m x) := by
  rw [member, listedFun_eq h.terms]
  --> ⊢ revolve (up_profile_order (m / 2)) (m % 2) (listedProfile (m / 2)) (-x) = (starRingEnd ℂ) (revolve (up_profile_order (m / 2)) (m % 2) (listedProfile (m / 2)) x)
  exact (h.checks.product h.listed (kind_ne_zero h.terms)).1.revolve_neg (m.mod_lt two_pos) x

theorem memLp : MemLp (member m) 2 := h.checks.memLp h.listed (m.mod_lt two_pos)

theorem isSpectrum :
    IsSpectrum (2 * kind + 1) (up_spectrum_degree kind)
      ((ball 0 (up_extent (2 * kind))).indicator (member m)) (listedWave (m / 2) (m % 2))
      (up_spectrum_growth (m / 2)) (up_profile_error (m / 2)) (up_profile_norm (m / 2))
      (up_profile_rest (m / 2)) := by
  have := h.checks.isSpectrum h.listed h.twist_lt
  --> this : IsSpectrum (2 * up_profile_kind (m / 2) + 1) (up_spectrum_degree (up_profile_kind (m / 2))) (tabulatedFun (m / 2) (m % 2)) (listedWave (m / 2) (m % 2)) (up_spectrum_growth (m / 2)) (up_profile_error (m / 2)) (up_profile_norm (m / 2)) (up_profile_rest (m / 2))
  rw [tabulatedFun, ite_eq_right (kind_ne_zero h.terms)] at this
  --> this : IsSpectrum (2 * up_profile_kind (m / 2) + 1) … ((window (m / 2)).indicator (listedFun (m / 2) (m % 2))) (listedWave (m / 2) (m % 2)) (up_spectrum_growth (m / 2)) (up_profile_error (m / 2)) (up_profile_norm (m / 2)) (up_profile_rest (m / 2))
  simpa only [h.kind_eq, window, ite_eq_right h.terms, member]

theorem sea_eq : up_profile_sea (m / 2) = 0 := ite_eq_right (kind_ne_zero h.terms)

variable (h' : IsListed kind n) (hr : 0 ≤ up_range kind)
include hr

/-- The norm of a member outside its window. -/
theorem outside :
    NormLe volume ((ball 0 (up_extent (2 * kind)))ᶜ.indicator (member m))
      (up_profile_fade (m / 2)) := by
  have := ((NormLe.indicator_iff measurableSet_ball.compl).2
    (h.checks.fade h.listed h.terms (m.mod_lt two_pos))).indicator
    (s := (ball 0 (up_extent (2 * kind)))ᶜ) measurableSet_ball.compl
  --> this : NormLe volume ((ball 0 (up_extent (2 * kind)))ᶜ.indicator ((ball 0 (up_extent (2 * up_profile_kind (m / 2)) - up_range (up_profile_kind (m / 2))))ᶜ.indicator (listedFun (m / 2) (m % 2)))) (up_profile_fade (m / 2))
  rwa [h.kind_eq, Set.indicator_indicator,
    Set.inter_eq_left.2 (Set.compl_subset_compl.2 (ball_subset_ball (sub_le_self _ hr)))] at this

/-- The norm of a member within its window. -/
theorem inside :
    NormLe volume ((ball 0 (up_extent (2 * kind))).indicator (member m))
      (up_window_norm (m / 2)) := by
  simpa only [up_window_norm, up_beyond, up_profile_alias, h.kind_eq, aliasing] using
    h.isSpectrum.normLe hr

theorem normLe : NormLe volume (member m) (up_window_norm (m / 2) + up_profile_fade (m / 2)) :=
  ((h.inside hr).add (h.outside hr)).congr (Set.indicator_self_add_compl_apply _ _)

include h'

/-- The scalar product of two members, from their tables. -/
theorem inner (e : up_profile_order (m / 2) = up_profile_order (n / 2) ∧ m % 2 = n % 2) :
    ‖(∫ x, conj (member m x) * member n x) - up_profile_dot (m / 2) (n / 2)‖ ≤
      up_overlap_error (m / 2) (n / 2) 0 := by
  refine le_of_eq_of_le ?_ (h.checks.overlap (g := invert) (g' := 1) h.listed h'.listed
    (m.mod_lt two_pos) (n.mod_lt two_pos) (iff_of_false h.terms h'.terms)
    (h.kind_eq.trans h'.kind_eq.symm) (h.sea_eq.trans h'.sea_eq.symm)
    (by rwa [invert_spec.1, norm_zero, h.kind_eq]))
  --> ⊢ … = ‖overlap invert 1 (listedFun (m / 2) (m % 2)) (listedFun (n / 2) (n % 2)) - waveOverlap (up_wave_count (up_profile_kind (m / 2))) (fun x => up_fermi (up_profile_sea (m / 2)) * up_wave_number (up_profile_kind (m / 2)) x) invert 1 (listedWave (m / 2) (m % 2)) (listedWave (n / 2) (n % 2))‖
  rw [← overlap_invert h.mirror, waveOverlap_invert]
  --> ⊢ ‖overlap invert 1 (member m) (member n) - ↑(up_profile_dot (m / 2) (n / 2))‖ = ‖… - ↑(∑ j ∈ range …, ∫ (ω : Space), listedWave (m / 2) (m % 2) j ω * listedWave (n / 2) (n % 2) j ω ∂sphereMeasure)‖
  simp only [member, listedWave, e, integral_wave_mul h'.twist_lt, up_profile_dot]

/-- The checker bounds the scalar product of any two listed members of one kind. -/
theorem norm_inner_le : ‖∫ x, conj (member m x) * member n x‖ ≤ up_inner_bound m n := by
  rw [up_inner_bound]
  --> ⊢ … ≤ if up_profile_order (m / 2) = up_profile_order (n / 2) ∧ m % 2 = n % 2 then |up_profile_dot (m / 2) (n / 2)| + up_overlap_error (m / 2) (n / 2) 0 else 0
  split_ifs with e
  --> e : up_profile_order (m / 2) = up_profile_order (n / 2) ∧ m % 2 = n % 2
  --> ⊢ ‖∫ (x : Space), (starRingEnd ℂ) (member m x) * member n x‖ ≤ |up_profile_dot (m / 2) (n / 2)| + up_overlap_error (m / 2) (n / 2) 0
  · exact (norm_le_insert' ..).trans (add_le_add (Complex.norm_real _).le (h.inner h' hr e))
  --> e : ¬(up_profile_order (m / 2) = up_profile_order (n / 2) ∧ m % 2 = n % 2)
  --> ⊢ ‖∫ (x : Space), (starRingEnd ℂ) (member m x) * member n x‖ ≤ 0
  rw [integral_space_azimuths (F := fun x => conj (member m x) * member n x)
      (f := fun r θ => conj (listedProfile (m / 2) r θ) * listedProfile (n / 2) r θ)
      (h.continuous.star.mul h'.continuous) (h.memLp.star.integrable_mul h'.memLp) h.twist_lt
      (n.mod_lt two_pos) fun r θ φ => ?_,
    ite_eq_right e, mul_zero, norm_zero]
  --> r θ φ : ℝ
  --> ⊢ (starRingEnd ℂ) (member m (r • bearing θ φ)) * member n (r • bearing θ φ) = (starRingEnd ℂ) (listedProfile (m / 2) r θ) * listedProfile (n / 2) r θ * (↑(azimuth (up_profile_order (m / 2)) (m % 2) φ) * ↑(azimuth (up_profile_order (n / 2)) (n % 2) φ))
  rw [h.revolve_spec.2, h'.revolve_spec.2, map_mul, Complex.conj_ofReal, mul_mul_mul_comm]

end IsListed

namespace IsPlain

variable (h : IsPlain kind m)
include h

theorem spec : up_profile_kind (m / 2) = kind ∧ up_profile_order (m / 2) = 0 ∧ m % 2 = 0 :=
  ⟨h.kind_eq, h.order_eq, (lt_copies_iff.1 h.twist_lt).2 h.order_eq⟩

theorem isSpectrum :
    IsSpectrum (2 * kind + 1) (up_spectrum_degree kind)
      ((ball 0 (up_extent (2 * kind))).indicator (member m))
      (wave 0 0 (up_profile_size (m / 2)) (up_profile (m / 2))) (up_spectrum_growth (m / 2))
      (up_profile_error (m / 2)) (up_profile_norm (m / 2)) (up_profile_rest (m / 2)) := by
  simpa only [h.spec, listedWave] using h.1.isSpectrum

/-- The member depends only on the radius and the height. -/
theorem axial (x y : Space) (e : ‖x‖ = ‖y‖) (e₂ : x 2 = y 2) : member m x = member m y := by
  have : x 0 ^ 2 + x 1 ^ 2 = y 0 ^ 2 + y 1 ^ 2 := by
    have := EuclideanSpace.norm_sq_eq x
    --> this : ‖x‖ ^ 2 = ∑ i, ‖x.ofLp i‖ ^ 2
    rw [e, EuclideanSpace.norm_sq_eq] at this
    --> this : ∑ i, ‖y.ofLp i‖ ^ 2 = ∑ i, ‖x.ofLp i‖ ^ 2
    simpa [Fin.sum_univ_three, e₂] using this.symm
  simp only [member, listedFun_eq h.terms, h.spec, revolve_zero_zero, Sea.axial, colatitude,
    Complex.norm_add_mul_I, this, e, e₂]

end IsPlain

end Jellium.TwoSided.Sea

end Jellium.Upper.TwoSided.Sea.Wide

section Jellium.Upper.TwoSided.Sea.Solved

/-!
# The sea is solved for every dipole

We join the estimates on operators with the tables of functions.

The results are `TableChecks.areTabulated` and `SeaChecks.isSolved`, to which `Families.lean` adds
the modes.
-/

open MeasureTheory Real Finset Numerics Jellium.Math Jellium.Kick
open scoped Shortcuts ComplexConjugate

namespace Jellium.TwoSided.Sea

/-- The assertions up to those of `Solutions.py` and `Members.py`. -/
structure SeaChecks : Prop extends TableChecks where
  dressing : ∀ a < up_dipoles, up_dressing a ≤ 1 / 4
  /-- The smeared point is tested on the right ball, and each problem lists its local field and its
  density. -/
  members : 0 ≤ up_range 1 ∧ up_extent up_flat = 2 ∧ up_flat_slope ∈ Set.Ioo 0 1 ∧
    ∀ a < up_dipoles, ∀ s < 2, max (up_field a s) (up_density a s) / 2 < up_profiles
  /-- The recoils for Schur's test are listed. -/
  recoils : 0 ≤ up_range 2 ∧
    ∀ a < up_dipoles, up_surplus_rank a ≤ up_mode_count a 0 ∧
      ∀ j < up_surplus_rank a, up_recoil a 0 j / 2 < up_profiles

/-- Part `z` of the dressed holes of a dipole. -/
noncomputable abbrev dressedPart (a z : ℕ) : Orbital :=
  seaVector (seaBasis (seaOf (2 * a))) (2 * a) (up_vectors (2 * a) + z) 0

variable {a s k : ℕ}

theorem kickOf_eq (a : ℕ) (hs : s < 2) :
    kickOf (fun s => (series s).eval) a s = seaKick (2 * a + s) := by
  rw [seaKick, show (2 * a + s) % 2 = s by omega, show (2 * a + s) / 2 = a by omega, kickOf]

/-- **The tables give the overlaps of all the listed members.** -/
theorem TableChecks.areTabulated (H : TableChecks) : AreTabulated member := by
  refine ⟨fun p => (H.grid p).kind_lt, fun m h => H.memLp h (m.mod_lt two_pos),
    fun {m n _ _ _} hm hn e sea meets hr => ?_⟩
  --> m n : ℕ;  x✝² : ℝ;  x✝¹ x✝ : Dipoles.RigidMotion;  hm : m / 2 < up_profiles;  hn : n / 2 < up_profiles
  --> e : up_profile_kind (m / 2) = up_profile_kind (n / 2)
  --> sea : up_profile_sea (m / 2) = up_profile_sea (n / 2);  meets : up_meets (m / 2) (n / 2) x✝² = 1
  --> hr : ‖x✝¹ 0 - x✝ 0‖ ≤ x✝²
  --> ⊢ ‖Dipoles.overlap x✝¹ x✝ (member m) (member n) - waveOverlap (up_wave_count (up_profile_kind (m / 2))) (fun x => up_fermi (up_profile_sea (m / 2)) * up_wave_number (up_profile_kind (m / 2)) x) x✝¹ x✝ (memberWave m) (memberWave n)‖ ≤ up_overlap_error (m / 2) (n / 2) x✝²
  obtain ⟨near, alike⟩ := one_ne_zero.ite_eq_left_iff.1 meets
  --> near : x✝² ≤ min (up_range (up_profile_kind (m / 2))) (up_range (up_profile_kind (n / 2)))
  --> alike : min (up_profile_terms (m / 2)) 1 = min (up_profile_terms (n / 2)) 1
  exact H.overlap hm hn (m.mod_lt two_pos) (n.mod_lt two_pos) (by omega) e sea
    (hr.trans (le_min_iff.1 near).1)

namespace SeaChecks

variable (H : SeaChecks) (ha : a < up_dipoles)
include H ha

theorem shell (hs : s < 2) (h : k ≤ 3 := by omega) : OnGrid (2 * a + s) k :=
  H.onGrid (by rw [up_problems]; omega) h

theorem isProblem (hs : s < 2) : IsProblem (seaBasis (seasOf a s)) (2 * a + s) :=
  (H.shell (k := 0) ha hs).isProblem H.toFormChecks

theorem ownProblem : IsProblem (seaBasis (seaOf (2 * a))) (2 * a) := H.isProblem (s := 0) ha two_pos

theorem plain (hs : s < 2) : IsPlain 1 (up_field a s) ∧ IsPlain 1 (up_density a s) := by
  have := H.members.2.2.2 a ha s hs
  --> this : max (up_field a s) (up_density a s) / 2 < up_profiles
  constructor <;>
    refine H.isPlain (H.shell ha hs) one_ne_zero (by simp) ((Nat.div_le_div_right ?_).trans_lt this)
  --> ⊢ up_member (2 * a + s) 1 0 4 0 0 ≤ max (up_field a s) (up_density a s)
  exacts [le_max_left .., le_max_right ..]

/-- The local approximation of the amplitude, with the checker's constants. -/
theorem isLocal (hs : s < 2) :
    IsLocal (seasOf a s) (seaKick (2 * a + s)) (member (up_field a s)) (member (up_density a s))
      (up_amplitude a s) (up_square a s) (up_nonlocal a s) (up_field_size a s)
      (up_density_error a s) := by
  obtain ⟨field, density⟩ := H.plain ha hs
  --> field : IsPlain 1 (up_field a s);  density : IsPlain 1 (up_density a s)
  have size := field.normLe H.members.1
  --> size : NormLe volume (member (up_field a s)) (up_window_norm (up_field a s / 2) + up_profile_fade (up_field a s / 2))
  have dot := neg_le_of_abs_le ((Complex.abs_re_le_norm _).trans
    (field.inner density.1 H.members.1 (by simp only [field.spec, density.spec, and_self])))
  --> dot : -up_overlap_error (up_field a s / 2) (up_density a s / 2) 0 ≤ ((∫ (x : Space), (starRingEnd ℂ) (member (up_field a s) x) * member (up_density a s) x) - ↑(up_profile_dot (up_field a s / 2) (up_density a s / 2))).re
  have e : member (up_field a s) = _ := (H.shell ha hs).member_field one_ne_zero
  --> e : member (up_field a s) = localField (2 * a + s)
  have e' : member (up_density a s) = _ := funext fun x => ((H.shell ha hs).density x).2
  --> e' : member (up_density a s) = densityForm (seaBasis (seaOf (2 * a + s))) (2 * a + s)
  rw [e] at size
  --> size : NormLe volume (localField (2 * a + s)) …
  rw [e, e'] at dot ⊢
  --> dot : … ≤ ((∫ (x : Space), (starRingEnd ℂ) (localField (2 * a + s) x) * densityForm (seaBasis (seaOf (2 * a + s))) (2 * a + s) x) - …).re
  --> ⊢ IsLocal (seasOf a s) (seaKick (2 * a + s)) (localField (2 * a + s)) (densityForm (seaBasis (seaOf (2 * a + s))) (2 * a + s)) (up_amplitude a s) (up_square a s) (up_nonlocal a s) (up_field_size a s) (up_density_error a s)
  rw [Complex.sub_re, Complex.ofReal_re, neg_le_sub_iff_le_add, ← sub_le_iff_le_add] at dot
  --> dot : up_profile_dot (up_field a s / 2) (up_density a s / 2) - … ≤ ….re
  exact (H.isProblem ha hs).isLocal ⟨size.1, size.2⟩ dot

/-- **The numbers and the members of a dipole describe the response of the sea.** -/
theorem isSolved : IsSolved (fun s => (series s).eval) member a (dressedPart a) :=
  have G : OnGrid (2 * a) 0 := H.shell ha two_pos
  have P := H.ownProblem ha
  have kick : kickOf _ a 0 = seaKick (2 * a) := kickOf_eq a two_pos
  { det := kick ▸ kickOf_eq a one_lt_two ▸ P.det (H.isProblem ha one_lt_two)
    size := kick ▸ P.norm_kick_sub_one
    kick_norm s hs := kickOf_eq a hs ▸ (H.shell ha hs).normLe_kick
    pairs s hs := kickOf_eq a hs ▸ (H.isProblem ha hs).hsLe_pairs
    dressed := kick ▸ P.areDressed (H.dressing a ha)
    isLocal s hs := kickOf_eq a hs ▸ H.isLocal ha hs
    mirror s hs x := by simp [(H.plain ha hs).1.mirror, (H.plain ha hs).2.mirror]
    probe z hz := (G.toFun_extra P.checks z).trans (.of_eq G.member_probe.symm)
    exchange_hole x := kick ▸ G.source x
    unkick s hs x := kickOf_eq a hs ▸ (H.shell ha hs).member_unkick x one_ne_zero }

end SeaChecks

end Jellium.TwoSided.Sea

end Jellium.Upper.TwoSided.Sea.Solved

section Jellium.Upper.TwoSided.Sea.Families

/-!
# The members that belong to the modes

Each mode has a hole, a particle, and a few products of these with the kick and the dressed holes.
With them, every dipole has all that the entries for two dipoles need (`SeaChecks.isModal`).
-/

open MeasureTheory Real Finset Numerics Jellium.Math Jellium.Kick Jellium.Dipoles
open Complex (I)
open scoped Shortcuts ComplexConjugate

namespace Jellium.TwoSided.Sea

variable {kF : Fermi}

/-- The orbital `v` is the function `f`. -/
def HasValues (v : Orbital) (f : Space → ℂ) : Prop := v.toFun =ᵐ[volume] f

namespace HasValues

variable {v w : Orbital} {f g : Space → ℂ} (h : HasValues v f)
include h

theorem congr (e : ∀ x, f x = g x) : HasValues v g := funext e ▸ h

theorem add (h' : HasValues w g) : HasValues (v + w) fun x => f x + g x :=
  (Orbital.toFun_add ..).trans (.add h h')

theorem smul (a : ℂ) : HasValues (a • v) fun x => a * f x :=
  (Orbital.toFun_smul ..).trans (h.fun_comp (a * ·))

theorem sub (h' : HasValues w g) : HasValues (v - w) fun x => f x - g x := by
  simpa [sub_eq_add_neg] using h.add (h'.smul (-1))

theorem mul (hg : MemLp g ⊤) : HasValues (mulOp g v) fun x => g x * f x :=
  (toFun_mulOp hg v).trans (.mul .rfl h)

theorem bar : HasValues (bar v) fun x => conj (f x) := (toFun_bar v).trans (h.fun_comp conj)

theorem inner_eq (h' : HasValues w g) : inner ℂ v w = ∫ x, conj (f x) * g x := by
  rw [← pairing_eq_integral h.bar h', pairing_eq_inner, bar_bar]

/-- A kick excites little of a hole that is small where the kick acts. -/
theorem norm_amplitude_sq_le {u : Space → ℂ} {θ : ℝ} (m : DefectLe kF u θ)
    (hv : fermiProj kF v = v) :
    letI ρ x := ‖f x‖ ^ 2 * ((1 + θ / (1 - θ)) * ‖conj (u x) - 1‖ ^ 2)
    Integrable ρ ∧ ‖amplitude kF u v‖ ^ 2 ≤ ∫ x, ρ x := by
  replace h := h.mul m.conjugate.memLp_sub_one
  --> h : HasValues ((mulOp fun x => (starRingEnd ℂ) (u x) - 1) v) fun x => ((starRingEnd ℂ) (u x) - 1) * f x
  simp only [mul_rotate' (‖f _‖ ^ 2), ← mul_pow, ← norm_mul, integral_const_mul]
  --> ⊢ Integrable (fun x => (1 + θ / (1 - θ)) * ‖((starRingEnd ℂ) (u x) - 1) * f x‖ ^ 2) volume ∧ ‖(amplitude (↑kF) u) v‖ ^ 2 ≤ (1 + θ / (1 - θ)) * ∫ (a : Space), ‖((starRingEnd ℂ) (u a) - 1) * f a‖ ^ 2
  refine ⟨((Orbital.memLp _).ae_eq h).norm.integrable_sq.const_mul _, ?_⟩
  --> ⊢ ‖(amplitude (↑kF) u) v‖ ^ 2 ≤ (1 + θ / (1 - θ)) * ∫ (a : Space), ‖((starRingEnd ℂ) (u a) - 1) * f a‖ ^ 2
  obtain ⟨_, _⟩ := And.intro m.gap_pos ((sq_nonneg _).trans m.norm_escape_le)
  --> left✝ : 0 < 1 - θ;  right✝ : 0 ≤ θ
  grw [norm_amplitude_sq m.1, defect, mul_apply_eq_comp, mul_apply_eq_comp,
    norm_apply_sq_le m.norm_inverse_sq_le, (star (escape kF u)).le_opNorm, norm_star, mul_pow,
    m.norm_escape_le, escape, ← excitation_sub_one kF m.conjugate.memLp, excitation,
    mul_apply_eq_comp, mul_apply_eq_comp, hv, norm_outside_sq, sub_le_self _ (sq_nonneg _),
    Orbital.norm_sq_eq, integral_congr_ae (h.mono fun _ => congrArg (‖·‖ ^ 2))]
  --> ⊢ (∫ (a : Space), ‖(fun x => ((starRingEnd ℂ) (u x) - 1) * f x) a‖ ^ 2) + (1 - θ)⁻¹ * (θ * ∫ (a : Space), ‖(fun x => ((starRingEnd ℂ) (u x) - 1) * f x) a‖ ^ 2) ≤ …
  exact le_of_eq (by ring)

end HasValues

/-- A rigid motion keeps the bound on the defect. -/
theorem DefectLe.move {u : Space → ℂ} {θ : ℝ} (h : DefectLe kF u θ) (g : RigidMotion) :
    DefectLe kF (fun x => u (g.symm x)) θ :=
  ⟨isWeakKick_motion g h.1,
    by grw [← h.2, escape, escape, (isTransported_excitation g h.conjugate.memLp).norm_le le_rfl],
    h.le⟩

theorem lower_end (a : ℕ) : (upright (up_dipole_length a)).2 = onAxis (-1 * up_offset (2 * a)) := by
  simp [upright, up_offset, neg_div]

namespace SeaChecks

variable {a b s j k : ℕ} (H : SeaChecks)
include H

theorem flat : FlatChecks :=
  ⟨H.widths.2 _ H.atoms.1, H.rules _ (by rw [up_flat, up_halves]; omega), H.members.2.1,
    H.members.2.2.1⟩

variable (ha : a < up_dipoles)
include ha

/-- The density of the modes after a level, at the ends of any other dipole. -/
theorem tail_le (hs : s < 2) (hk : k ≤ up_vectors (2 * a + s)) (hb : b < up_dipoles)
    (g g' : RigidMotion) (h₀ : k ≠ 0) :
    let τ := restDensity (seaBasis (seasOf a s)) (2 * a + s) k
    let w := overlap g g' (member (up_point b k)) (member (up_tail a s k))
    τ (g'.symm (dipole g (up_dipole_length b)).1) ≤ w.re - w.im + up_tail_error a s k ∧
    τ (g'.symm (dipole g (up_dipole_length b)).2) ≤ w.re + w.im + up_tail_error a s k := by
  have G := H.shell (k := 0) ha hs
  --> G : OnGrid (2 * a + s) 0
  have P := H.isProblem ha hs
  --> P : IsProblem (seaBasis (seasOf a s)) (2 * a + s)
  have point := (H.shell hb two_pos).member_single (v := 0) (code := 2) three_ne_zero (by simp)
  --> point : member (up_member (2 * b + 0) 3 0 2 0 0) = axial (codedProfile (2 * b + 0) 0 2)
  rw [add_zero, (codedProfile_values _).1] at point
  --> point : member (up_member (2 * b) 3 0 2 0 0) = axial (pointProfile (2 * b))
  simp only [restDensity, up_point, point, up_tail, up_tail_error, ite_eq_right h₀,
    funext (G.tail · k), seasOf] at P ⊢
  --> P : IsProblem (seaBasis (seaOf (2 * a + s))) (2 * a + s)  ⊢ (long)
  generalize 2 * a + s = c at *
  --> c : ℕ;  hk : k ≤ up_vectors c;  G : OnGrid c 0;  P : IsProblem (seaBasis (seaOf c)) c  ⊢ (long)
  have smears := (H.flat.smears_restForm (n := k) G fun v hv _ => P.norm_vector (by omega)).real_mul
    (up_gain c k / up_sea)
  --> smears : Smears (fun x => ↑(up_gain c k / up_sea) * restForm (seaBasis (seaOf c)) c k x) (|up_gain c k / up_sea| * ((up_matrix_mass c 1 + up_shares c 1 k) * (up_flat_error / 100)))
  --> ⊢ (long)
  have real (r : ℝ) (x) : r * restForm (seaBasis (seaOf c)) c k x =
      (r * (restForm (seaBasis (seaOf c)) c k x).re : ℝ) := by
    rw [Complex.ofReal_mul, ofReal_re_restForm]
  simp only [real, abs_of_nonneg (div_nonneg (P.gain_nonneg k) up_sea_pos.le)] at smears ⊢
  --> smears : Smears (fun x => ↑(up_gain c k / up_sea * (restForm (seaBasis (seaOf c)) c k x).re)) (up_gain c k / up_sea * …)
  --> ⊢ (long)
  obtain ⟨h₁, h₂⟩ := smears.le_overlap (2 * b) g g'
  rw [Nat.mul_div_right _ two_pos] at h₁ h₂
  exact ⟨by linear_combination h₁, by linear_combination h₂⟩

/-- Without modes, one overlap bounds all that another kick makes of the dressed holes. -/
theorem far (hb : b < up_dipoles) (hs : s < 2) (sea : seaOf (2 * b + s) = seaOf (2 * a))
    (g g' : RigidMotion) :
    let w := overlap g g' (member (up_point a 0)) (member (up_tail b s 0))
    let Z v := amplitude (seaOf (2 * a)) (fun x => seaKick (2 * b + s) (g'.symm x)) (transport g v)
    ‖Z (dressedPart a 0 + I • dressedPart a 1)‖ ^ 2 ≤ w.re - w.im ∧
    ‖Z (dressedPart a 0 - I • dressedPart a 1)‖ ^ 2 ≤ w.re + w.im := by
  have G : OnGrid (2 * a) 0 := H.shell ha two_pos
  have k (z) (hz : z < 6 := by omega) : HasValues _ _ := G.toFun_extra (H.ownProblem ha).checks z
  --> k : ∀ (z : ℕ), autoParam (z < 6) far._auto_1_2 → HasValues (seaVector (seaBasis (seaOf (2 * a))) (2 * a) (up_vectors (2 * a) + z) 0) (axial (vectorProfile (2 * a) (up_vectors (2 * a) + z)))
  have one {v f} (h : HasValues v f) (e : fermiProj (seaOf (2 * a)) v = v) :=
    HasValues.norm_amplitude_sq_le (toFun_transport g h)
      (sea ▸ (H.isProblem hb hs).defectLe.move g') (by rw [fermiProj_transport, e])
  obtain ⟨p, upper⟩ := one ((k 0).add ((k 1).smul I)) (H.isSolved ha).dressed.near.1.1
  --> p : Integrable (fun x => ‖axial (vectorProfile (2 * a) (up_vectors (2 * a) + 0)) ((AffineIsometryEquiv.symm g) x) + I * axial (vectorProfile (2 * a) (up_vectors (2 * a) + 1)) ((AffineIsometryEquiv.symm g) x)‖ ^ 2 * ((1 + up_most_excited (2 * b + s) / (1 - up_most_excited (2 * b + s))) * ‖(starRingEnd ℂ) (seaKick (2 * b + s) ((AffineIsometryEquiv.symm g') x)) - 1‖ ^ 2)) volume
  obtain ⟨q, lower⟩ := one ((k 0).sub ((k 1).smul I)) (H.isSolved ha).dressed.near.2.1
  --> q : Integrable (fun x => ‖axial (vectorProfile (2 * a) (up_vectors (2 * a) + 0)) ((AffineIsometryEquiv.symm g) x) - I * axial (vectorProfile (2 * a) (up_vectors (2 * a) + 1)) ((AffineIsometryEquiv.symm g) x)‖ ^ 2 * ((1 + up_most_excited (2 * b + s) / (1 - up_most_excited (2 * b + s))) * ‖(starRingEnd ℂ) (seaKick (2 * b + s) ((AffineIsometryEquiv.symm g') x)) - 1‖ ^ 2)) volume
  rw [overlap, (congrArg _ (funext fun x => ?_) : integral _ _ = _).trans
    (integral_add (p.ofReal.const_mul ((1 - I) / 2)) (q.ofReal.const_mul ((1 + I) / 2)))]
  · simp only [integral_const_mul, integral_ofReal]
    exact ⟨upper.trans_eq (by simp; ring), lower.trans_eq (by simp; ring)⟩
  --> x : Space  ⊢ (long)
  · simp [up_point, up_tail, G.member_wide, (H.shell (k := 1) hb hs).member_single, axial,
      codedProfile_far, seaKick_eq, up_gain, up_most_excited]
    ring

theorem mode_digits (hs : s < 2) (hj : j < up_mode_count a s) :
    up_mode_order (2 * a + s) j < 256 ∧ up_mode_twist (2 * a + s) j < 2 := by
  obtain ⟨hv, ht, -⟩ := mode_spec le_rfl hj
  --> hv : up_mode_vector (2 * a + s) j < up_vectors (2 * a + s)
  --> ht : up_mode_twist (2 * a + s) j < up_copies (up_mode_order (2 * a + s) j)
  have := ((H.isProblem ha hs).order_lt hv).trans_le
    ((H.shell (k := 0) ha hs).degrees_le.trans H.orbitals.2.1)
  --> this : up_vector_order (2 * a + s) (up_mode_vector (2 * a + s) j) < 99
  exact ⟨this.trans (by simp), lt_two_of_copies ht⟩

theorem mode_member (hs : s < 2) (hj : j < up_mode_count a s) {v code : ℕ} (hk : k ≤ 3)
    (h : code < 19) (x : Space) :
    letI c := 2 * a + s
    member (up_member c k v code (up_mode_order c j) (up_mode_twist c j)) x =
      (if k = 0 then vectorProfile c v else codedProfile c v code) ‖x‖ (colatitude x) *
        azimuth (up_mode_order c j) (up_mode_twist c j) (longitude x) :=
  congrFun ((H.mode_digits ha hs hj).elim ((H.shell ha hs).member_spec h)).2.2.2 x

/-- The tables of a mode do describe its hole, its particle, and two variants of that particle. -/
theorem hasMode (hs : s < 2) (hj : j < up_mode_count a s) :
    HasMode (fun s => (series s).eval) member a
      (modeHole (seaBasis (seasOf a s)) (2 * a + s)) s j := by
  have P := H.isProblem ha hs
  --> P : IsProblem (seaBasis (seasOf a s)) (2 * a + s)
  have g : HasValues (modeHole (seaBasis (seasOf a s)) (2 * a + s) j) _ :=
    (H.shell ha hs).toFun_vector (H.mode_digits ha hs hj).2
  --> g : HasValues (modeHole (seaBasis (seasOf a s)) (2 * a + s) j) (revolve (up_vector_order (2 * a + s) (up_mode_vector (2 * a + s) j)) (up_mode_twist (2 * a + s) j) (vectorProfile (2 * a + s) (up_mode_vector (2 * a + s) j)))
  obtain ⟨p, hole, size, e⟩ := (P.areModes le_rfl).exists_lift (mem_range.2 hj) P.norm_kick_sub_one
  --> p : Orbital;  hole : (fermiProj ↑(seaOf (2 * a + s))) p = p
  --> size : ‖p‖ ≤ 1.2 * (up_sea_swing (2 * a + s) + up_mode_error (2 * a + s))
  --> e : modeParticle (seaKick (2 * a + s)) (modeHole (seaBasis (seasOf a s)) (2 * a + s)) (modeValue (2 * a + s)) j + p = (↑(modeValue (2 * a + s) j))⁻¹ • (mulOp fun x => seaKick (2 * a + s) x - 1) (modeHole (seaBasis (seasOf a s)) (2 * a + s) j)
  have lifted := e ▸ (g.mul P.isKick.memLp_sub_one).smul (modeValue (2 * a + s) j : ℂ)⁻¹
  --> lifted : HasValues (modeParticle (seaKick (2 * a + s)) (modeHole (seaBasis (seasOf a s)) (2 * a + s)) (modeValue (2 * a + s)) j + p) fun x => (↑(modeValue (2 * a + s) j))⁻¹ * ((seaKick (2 * a + s) x - 1) * revolve (up_vector_order (2 * a + s) (up_mode_vector (2 * a + s) j)) (up_mode_twist (2 * a + s) j) (vectorProfile (2 * a + s) (up_mode_vector (2 * a + s) j)) x)
  have hu := P.isKick.memLp
  --> hu : MemLp (seaKick (2 * a + s)) ⊤ volume
  rw [← kickOf_eq a hs] at hu lifted
  --> lifted : HasValues (modeParticle (kickOf (fun s => (series s).eval) a s) … (modeValue (2 * a + s)) j + p) fun x => (↑(modeValue (2 * a + s) j))⁻¹ * ((kickOf (fun s => (series s).eval) a s x - 1) * …)
  --> hu : MemLp (kickOf (fun s => (series s).eval) a s) ⊤ volume
  refine ⟨g.congr fun x => ?_, (((g.mul hu).smul _).sub g.bar).congr fun x => ?_,
    ⟨p, hole, size, lifted.congr fun x => ?_⟩, fun x => ?_⟩
  --> x : Space
  --> ⊢ revolve (up_vector_order (2 * a + s) (up_mode_vector (2 * a + s) j)) (up_mode_twist (2 * a + s) j) (vectorProfile (2 * a + s) (up_mode_vector (2 * a + s) j)) x = member (up_hole a s j) x
  all_goals simp [up_hole, up_particle, up_lifted, up_recoil, up_mode_member, kickOf_eq a hs,
    H.mode_member ha hs hj, codedProfile_vector, seaKick_eq, revolve, ← up_mode_order.eq_1,
    up_value, modeValue, sub_mul, mul_assoc]

/-- The tables also describe the further functions that a mode needs in the sea with the dipole's
own spin. -/
theorem hasOwnMode (hj : j < up_mode_count a 0) :
    HasOwnMode
      (fun s => (series s).eval) member a (modeHole (seaBasis (seaOf (2 * a))) (2 * a)) j := by
  have P := H.ownProblem ha
  --> P : IsProblem (seaBasis (seaOf (2 * a))) (2 * a)
  have G : OnGrid (2 * a) 0 := H.shell ha two_pos
  have e {k v code} := H.mode_member (k := k) (v := v) (code := code) ha two_pos hj
  --> e : ∀ {k v code : ℕ}, k ≤ 3 → code < 19 → ∀ (x : Space), member (up_member (2 * a + 0) k v code (up_mode_order (2 * a + 0) j) (up_mode_twist (2 * a + 0) j)) x = (if k = 0 then vectorProfile (2 * a + 0) v else codedProfile (2 * a + 0) v code) ‖x‖ (colatitude x) * ↑(azimuth (up_mode_order (2 * a + 0) j) (up_mode_twist (2 * a + 0) j) (longitude x))
  have ne := Complex.ofReal_ne_zero.2 ((P.areModes le_rfl).ne_zero (mem_range.2 hj))
  --> ne : ↑(modeValue (2 * a) j) ≠ 0
  simp only [add_zero] at e
  --> e : ∀ {k v code : ℕ}, k ≤ 3 → code < 19 → ∀ (x : Space), member (up_member (2 * a) k v code (up_mode_order (2 * a) j) (up_mode_twist (2 * a) j)) x = (if k = 0 then vectorProfile (2 * a) v else codedProfile (2 * a) v code) ‖x‖ (colatitude x) * ↑(azimuth (up_mode_order (2 * a) j) (up_mode_twist (2 * a) j) (longitude x))
  refine ⟨fun x => ?_, fun z hz x => ?_, ?_⟩
  --> x : Space
  --> ⊢ member (up_surplus a j) x = member (up_particle a 0 j) x + ↑(up_value a 0 j) * (starRingEnd ℂ) (member (up_particle a 0 j) x)
  · simp [up_surplus, up_particle, up_mode_member, up_value, e, codedProfile_surplus _ _ ne]; ring
  --> z : ℕ;  hz : z < 2;  x : Space
  --> ⊢ member (up_mixed a 0 j z) x = kickOf (fun s => (series s).eval) a 0 x * member (up_hole a 0 j) x * member (up_probe a z) x ∧ member (up_mixed a 1 j z) x = member (up_particle a 0 j) x * member (up_probe a z) x ∧ member (up_mixed a 2 j z) x = member (up_surplus a j) x * member (up_probe a z) x
  · simp [up_mixed, up_hole, up_surplus, up_particle, up_probe, up_mode_member, e, G.member_probe,
      codedProfile_mixed _ _ P.checks hz, kickOf_eq, seaKick_eq, mul_assoc, axial,
      mul_comm (Complex.ofReal _)]
  --> ⊢ pairing (modeHole (seaBasis (seaOf (2 * a))) (2 * a) j) (freeHole (↑(seasOf a 0)) (upright (up_dipole_length a)).2) = { re := up_mode_dot a j 0, im := -up_mode_dot a j 1 }
  · rw [pairing_eq_inner, inner_bar_freeHole, lower_end, modeHole, seasOf, add_zero,
      P.freeHole_vector (.inr rfl) (mode_spec (c := 2 * a) le_rfl hj).2.1]
    --> ⊢ ↑(up_end_dot a (up_mode_vector (2 * a) j) 0) + ↑(-1) * I * ↑(up_end_dot a (up_mode_vector (2 * a) j) 1) = …
    simp [Complex.ext_iff, up_mode_dot]

/-- The Gram matrix of the recoils bounds that of their parts outside the sea. -/
theorem surplus (c : ℕ → ℂ) :
    letI u := seaKick (2 * a)
    ‖∑ j ∈ range (up_surplus_rank a),
        c j • born (seaOf (2 * a)) u
          (particle (seaOf (2 * a)) u (modeHole (seaBasis (seaOf (2 * a))) (2 * a)) j)‖ ^ 2 ≤
      ∑ j ∈ range (up_surplus_rank a), up_surplus_weight a j * ‖c j‖ ^ 2 := by
  have P := H.ownProblem ha
  --> P : IsProblem (seaBasis (seaOf (2 * a))) (2 * a)
  obtain ⟨le, listed⟩ := H.recoils.2 a ha
  --> le : up_surplus_rank a ≤ up_mode_count a 0
  --> listed : ∀ j < up_surplus_rank a, up_recoil a 0 j / 2 < up_profiles
  have recoil (j) (hj : j ∈ range (up_surplus_rank a)) : IsListed 2 (up_recoil a 0 j) ∧
      HasValues ((unkick (seaKick (2 * a)) - 1) (modeParticle (seaKick (2 * a))
          (modeHole (seaBasis (seaOf (2 * a))) (2 * a)) (modeValue (2 * a)) j))
        (member (up_recoil a 0 j)) := by
    have lt := (mem_range.1 hj).trans_le le
    --> lt : j < up_mode_count a 0
    obtain ⟨-, χ, -, e⟩ := H.hasMode ha two_pos lt
    --> χ : (modeParticle (kickOf (fun s => (series s).eval) a 0) (modeHole (seaBasis (seasOf a 0)) (2 * a + 0)) (up_value a 0) j).toFun =ᵐ[volume] member (up_particle a 0 j)
    --> e : ∀ (x : Space), member (up_recoil a 0 j) x = ((starRingEnd ℂ) (kickOf (fun s => (series s).eval) a 0 x) - 1) * member (up_particle a 0 j) x
    rw [kickOf_eq a two_pos] at χ e
    --> χ : (modeParticle (seaKick (2 * a + 0)) … (up_value a 0) j).toFun =ᵐ[volume] member (up_particle a 0 j)
    --> e : ∀ (x : Space), member (up_recoil a 0 j) x = ((starRingEnd ℂ) (seaKick (2 * a + 0) x) - 1) * member (up_particle a 0 j) x
    exact ⟨H.isListed (H.shell ha two_pos) two_ne_zero (by simp) (H.mode_digits ha two_pos lt).1
        (mode_spec le_rfl lt).2.1 (listed j (mem_range.1 hj)),
      ((HasValues.mul χ P.isKick.conjugate.memLp).sub χ).congr
        fun x => by rw [e, sub_one_mul, add_zero]⟩
  grw [((P.areModes le_rfl).mono le).norm_surplus_sq_le P.defectLe,
    norm_sum_sq_le_of_gram (fun j hj => H.scale_pos (recoil j hj).1.listed) fun i hi j hj =>
      (congrArg norm ((recoil i hi).2.inner_eq (recoil j hj).2)).trans_le
        ((recoil i hi).1.norm_inner_le (recoil j hj).1 H.recoils.1), ← sum_add_distrib]
  --> ⊢ ∑ x ∈ range (up_surplus_rank a), ((∑ j ∈ range (up_surplus_rank a), up_inner_bound (up_recoil a 0 x) (up_recoil a 0 j) * (up_profile_scale (up_recoil a 0 x / 2) / up_profile_scale (up_recoil a 0 j / 2))) * ‖c x‖ ^ 2 + (14 * up_mode_error (2 * a) - (1 / modeValue (2 * a) x - modeValue (2 * a) x) ^ 2) * ‖c x‖ ^ 2) ≤ …
  refine (sum_congr rfl fun j hj => ?_).le
  --> j : ℕ;  hj : j ∈ range (up_surplus_rank a)
  --> ⊢ (∑ j_1 ∈ range (up_surplus_rank a), up_inner_bound (up_recoil a 0 j) (up_recoil a 0 j_1) * (… / up_profile_scale (up_recoil a 0 j_1 / 2))) * ‖c j‖ ^ 2 + (14 * up_mode_error (2 * a) - (1 / modeValue (2 * a) j - modeValue (2 * a) j) ^ 2) * ‖c j‖ ^ 2 = up_surplus_weight a j * ‖c j‖ ^ 2
  simp only [up_surplus_weight, ite_eq_left (mem_range.1 hj), add_mul, up_shift, up_mode_shift,
    modeValue, add_zero]

/-- The two halos give the density of the lower dressed hole. -/
theorem halo :
    letI g := mulOp (seaKick (2 * a)) (dressedPart a 0 - I • dressedPart a 1)
    ∀ᵐ x, member (up_halo a 0) x - I * member (up_halo a 1) x = conj (g.toFun x) * g.toFun x := by
  have P := H.ownProblem ha
  --> P : IsProblem (seaBasis (seaOf (2 * a))) (2 * a)
  have G (k) (hk : k ≤ 3) : OnGrid (2 * a) k := H.shell ha two_pos
  have k (z) (hz : z < 6 := by omega) : HasValues _ _ := (G 0 (by simp)).toFun_extra P.checks z
  --> k : ∀ (z : ℕ), autoParam (z < 6) halo._auto_1_1 → HasValues (seaVector (seaBasis (seaOf (2 * a))) (2 * a) (up_vectors (2 * a) + z) 0) (axial (vectorProfile (2 * a) (up_vectors (2 * a) + z)))
  filter_upwards [((k 0).sub ((k 1).smul I)).mul P.isKick.memLp] with x e
  --> x : Space
  --> e : ((mulOp (seaKick (2 * a))) (seaVector (seaBasis (seaOf (2 * a))) (2 * a) (up_vectors (2 * a) + 0) 0 - I • seaVector (seaBasis (seaOf (2 * a))) (2 * a) (up_vectors (2 * a) + 1) 0)).toFun x = seaKick (2 * a) x * (axial (vectorProfile (2 * a) (up_vectors (2 * a) + 0)) x - I * axial (vectorProfile (2 * a) (up_vectors (2 * a) + 1)) x)
  simp (disch := omega) only [e, up_halo, (G 2 (by simp)).member_single, seaKick_eq, axial]
  exact codedProfile_halo ..

/-- **The modes and their members describe the response of the sea to a dipole.** -/
theorem isModal : ∃ h γ, IsModal (fun s => (series s).eval) member a h γ := by
  have kick : kickOf _ a 0 = seaKick (2 * a) := kickOf_eq a two_pos
  --> kick : kickOf (fun s => (series s).eval) a 0 = seaKick (2 * a)
  have G (k) (hk : k ≤ 3) : OnGrid (2 * a) k := H.shell ha two_pos
  exact ⟨_, fun s => modeHole (seaBasis (seasOf a s)) (2 * a + s),
    { toIsSolved := H.isSolved ha
      resolves s hs k hk :=
        have hk := Nat.le_of_lt_succ hk
        ⟨_, kickOf_eq a hs ▸ (H.isProblem ha hs).resolves hk, fun _ => H.tail_le ha hs hk⟩
      far b hb s hs := kickOf_eq b hs ▸ H.far ha hb hs
      surplus := kick ▸ H.surplus ha
      hasMode _ hs _ := H.hasMode ha hs
      hasOwnMode _ := H.hasOwnMode ha
      near_unkick s hs x := kickOf_eq a hs ▸ (H.shell ha hs).member_unkick x two_ne_zero
      jolt z _ x := by
        --> z : ℕ;  x✝ : z < 2;  x : Space
        --> ⊢ member (up_jolt a z) x = (kickOf (fun s => (series s).eval) a 0 x - 1) * member (up_probe a z) x
        simp [up_jolt, up_probe, (G 0 (by simp)).member_probe, (G 2 (by simp)).member_single, axial,
          codedProfile_vector, kick, seaKick_eq]
      mass := by
        --> ⊢ ‖dressedPart a 0 + I • dressedPart a 1‖ ^ 2 = up_probe_square a ∧ ‖dressedPart a 0 - I • dressedPart a 1‖ ^ 2 = up_probe_square a
        simpa [dressedHole, dressedPart, sub_eq_add_neg] using
          fun σ => IsProblem.norm_dressed_sq (a := a) (σ := σ) (H.ownProblem ha)
      halo := kick ▸ H.halo ha }⟩

end SeaChecks

end Jellium.TwoSided.Sea

end Jellium.Upper.TwoSided.Sea.Families

section Jellium.Upper.TwoSided.Sea.Rows

/-!
# The two bounds on the pair phases that `MatrixChecks` asks for

The solver takes as data a bound on the imaginary part of each pair phase in a tube, and one on the
angle of each kick. We deduce both from the `StripChecks`, with the assertion of `Phases.py`.
-/

open Numerics Jellium.Math
open scoped Shortcuts

namespace Jellium.TwoSided.Sea

/-- The assertion of `Phases.py`. -/
def RowChecks : Prop :=
  (∀ s < 2, up_sea_row s < up_cell_rows s ∧ up_sea_strip ≤ (up_sea_row s + 1) * up_cell_step s ∧
    up_imaginary s (up_sea_row s) ≤ up_sea_height s) ∧
  ∀ c < up_problems, up_swing (c % 2) (up_dipole_length (c / 2)) ≤ up_sea_swing c

variable (h : RowChecks) (H : StripChecks)
include h H

/-- The imaginary part of a pair phase in the tube. -/
theorem RowChecks.height (s : ℕ) (hs : s < 2) (t : ℂ) (ht : InTube up_sea_strip t) :
    |((series s).ofSq t).im| ≤ up_sea_height s := by
  obtain ⟨x, y, square, hy⟩ := ht
  --> x y : ℝ;  square : IsSquareOf t x y;  hy : |y| ≤ up_sea_strip
  obtain ⟨row, strip, le⟩ := h.1 s hs
  --> row : up_sea_row s < up_cell_rows s;  strip : up_sea_strip ≤ (↑(up_sea_row s) + 1) * up_cell_step s
  --> le : up_imaginary s (up_sea_row s) ≤ up_sea_height s
  exact (abs_im_series_le H (by omega) row square (hy.trans strip)).trans le

/-- The change of a pair phase over the length of a dipole. -/
theorem RowChecks.swing (c : ℕ) (hc : c < up_problems) (x y : Space)
    (near : ‖x - y‖ ≤ up_dipole_length (c / 2)) :
    |(series (c % 2)).eval x - (series (c % 2)).eval y| ≤ up_sea_swing c :=
  (abs_series_sub_le H (c.mod_lt two_pos) near).trans (h.2 c hc)

end Jellium.TwoSided.Sea

end Jellium.Upper.TwoSided.Sea.Rows

section Jellium.Upper.TwoSided.Kinetic.Derivatives

/-!
# The gradient and the Laplacian of a series

Both are entire, and decay faster than any exponential in any strip.

With the series itself, we call them its *jets*. The results are `act_series` and `wanes_jet`.
-/

open MeasureTheory Real Numerics Jellium.Math Jellium.Growth Jellium.Meter Jellium.Kick
open Complex (I)
open scoped Shortcuts ComplexConjugate RealInnerProductSpace

namespace Jellium.TwoSided.Kinetic

/-- The differential operators that we need: the identity, a partial derivative, and the
Laplacian. -/
inductive Op
  | one
  | axis (k : Fin 3)
  | laplace

/-- The action of an operator on a function. -/
noncomputable def Op.act : Op → (Space → ℂ) → Space → ℂ
  | one, f => f
  | axis k, f => slant k f
  | laplace, f => fun x => ∑ k, slant k (slant k f) x

/-- The factor by which an operator multiplies a Fourier transform. -/
noncomputable def Op.symbol : Op → Space → ℂ
  | one, _ => 1
  | axis k, q => I * q k
  | laplace, q => -‖q‖ ^ 2

/-- An operator applied to series `s`, at a complex point. -/
noncomputable def jet (s : ℕ) : Op → ComplexPoint → ℂ
  | .one, p => (derived 0 s).extend p
  | .axis k, p => 2 * p k * (derived 1 s).extend p
  | .laplace, p => 6 * (derived 1 s).extend p + 4 * p.dot p * (derived 2 s).extend p

/-- `f` is entire, and decays at the rate `σ` in the strip of width `Y`. -/
structure Wanes (Y σ H : ℝ) (f : ComplexPoint → ℂ) : Prop where
  differentiable : Differentiable ℂ f
  norm_le {p : ComplexPoint} : ‖p.im‖ ≤ Y → ‖f p‖ ≤ H * exp (-(σ * ‖p.re‖))

variable {f g : Space → ℂ} {s : ℕ} {σ : ℝ} (o : Op)

/-- The integral of an exponential over space. -/
theorem integral_exp_neg_norm (hσ : 0 < σ) :
    Integrable (fun x : Space => exp (-(σ * ‖x‖))) ∧
    ∫ x : Space, exp (-(σ * ‖x‖)) = 8 * π / σ ^ 3 := by
  refine and_iff_right_of_imp (.of_integral_ne_zero <| ·.trans_ne (by positivity)) |>.2 ?_
  --> ⊢ ∫ (x : Space), rexp (-(σ * ‖x‖)) = 8 * π / σ ^ 3
  have h := integral_rpow_mul_exp_neg_mul_Ioi three_pos hσ
  --> h : ∫ (t : ℝ) in Set.Ioi 0, t ^ (3 - 1) * rexp (-(σ * t)) = (1 / σ) ^ 3 * Gamma 3
  norm_num at h
  --> h : ∫ (t : ℝ) in Set.Ioi 0, t ^ 2 * rexp (-(σ * t)) = (σ ^ 3)⁻¹ * 2
  simp [integral_fun_norm_addHaar (E := Space) volume fun r => exp (-(σ * r)), h, measureReal_def,
    ENNReal.toReal_ofReal (by positivity : 0 ≤ π * 4 / 3)]
  --> ⊢ 3 * (π * 4 / 3 * ((σ ^ 3)⁻¹ * 2)) = 8 * π / σ ^ 3
  ring

namespace Op

/-- The derivatives of a Schwartz function are Schwartz functions. -/
theorem isSchwartz (hf : IsSchwartz f) : IsSchwartz (o.act f) := by
  have h (k) := isSchwartz_slant (isSchwartz_slant hf k) k
  --> h : ∀ (k : Fin 3), IsSchwartz (slant k (slant k f))
  cases o
  --> ⊢ IsSchwartz (one.act f)
  exacts [hf, isSchwartz_slant hf _,
    (((h 0).add (h 1)).add (h 2)).congr fun _ => by simp only [act, Fin.sum_univ_three]]

/-- The Fourier transform turns an operator into its symbol. -/
theorem hat_act (hf : IsSchwartz f) (q : Space) : hat (o.act f) q = o.symbol q * hat f q := by
  have h := isSchwartz_slant hf
  --> h : ∀ (k : Fin 3), IsSchwartz (slant k f)
  cases o <;> simp only [act, symbol, one_mul, hat_slant hf, hat_slant (h _),
    hat_sum fun k _ => (isSchwartz_slant (h k) k).integrable, EuclideanSpace.inner_single_right,
    conj_trivial]
  --> ⊢ ∑ x, I * ↑(q.ofLp x) * (I * ↑(q.ofLp x) * hat f q) = -↑‖q‖ ^ 2 * hat f q
  rw [← Complex.ofReal_pow, EuclideanSpace.real_norm_sq_eq]
  --> ⊢ ∑ x, I * ↑(q.ofLp x) * (I * ↑(q.ofLp x) * hat f q) = -↑(∑ i, q.ofLp i ^ 2) * hat f q
  push_cast [Fin.sum_univ_three]
  --> ⊢ I * ↑(q.ofLp 0) * (I * ↑(q.ofLp 0) * hat f q) + I * ↑(q.ofLp 1) * (I * ↑(q.ofLp 1) * hat f q) + I * ↑(q.ofLp 2) * (I * ↑(q.ofLp 2) * hat f q) = -(↑(q.ofLp 0) ^ 2 + ↑(q.ofLp 1) ^ 2 + ↑(q.ofLp 2) ^ 2) * hat f q
  linear_combination (q 0 ^ 2 + q 1 ^ 2 + q 2 ^ 2) * hat f q * Complex.I_sq

theorem act_add_mul (hf : IsSchwartz f) (hg : IsSchwartz g) (c : ℂ) :
    o.act (fun x => f x + c * g x) = fun x => o.act f x + c * o.act g x := by
  have key {f g} (hf : IsSchwartz f) (hg : IsSchwartz g) (k) :
      slant k (fun x => f x + c * g x) = fun x => slant k f x + c * slant k g x :=
    HasSlant.slant_eq (fun x t => (hasSlant_of_contDiff hf.temperate.1 k x t).add
        ((hasSlant_of_contDiff hg.temperate.1 k x t).const_mul c))
      (hf.add (hg.const_mul c)).temperate.1
  cases o <;> simp only [act, key hf hg, key (isSchwartz_slant hf _) (isSchwartz_slant hg _),
    Finset.sum_add_distrib, Finset.mul_sum]

end Op

@[fun_prop] theorem differentiable_jet : Differentiable ℂ (jet s o) := by
  cases o <;> unfold jet ComplexPoint.dot <;> fun_prop

theorem ofSpace_dot_self (x : Space) : (ofSpace x).dot (ofSpace x) = (‖x‖ ^ 2 : ℝ) := by
  simp [ComplexPoint.ofSpace_dot]

theorem jet_ofSpace (x : Space) :
    jet s o (ofSpace x) = (match o with
      | .one => (derived 0 s).eval x
      | .axis k => 2 * x k * (derived 1 s).eval x
      | .laplace => 6 * (derived 1 s).eval x + 4 * ‖x‖ ^ 2 * (derived 2 s).eval x : ℝ) := by
  cases o <;> simp [jet, TwoSided.Radial.extend_ofSpace, ofSpace_dot_self, ofSpace]

theorem conj_jet (x : Space) : conj (jet s o (ofSpace x)) = jet s o (ofSpace x) := by
  rw [jet_ofSpace, Complex.conj_ofReal]

/-- The derivatives of a Laguerre series, in closed form. -/
theorem act_series (h : 0 < up_series_width s) :
    o.act ((series s).eval ·) = fun x => jet s o (ofSpace x) := by
  have hs := (series s).isSchwartz h
  --> hs : IsSchwartz fun x => ↑((series s).eval x)
  have e : (fun x => ((series s).eval x : ℂ)) = fun x => jet s .one (ofSpace x) :=
    funext fun x => ((series s).extend_ofSpace x).symm.trans (derived_zero ..).symm
  have d₀ (k i : Fin 3) : HasSlant k (ofSpace · i) fun _ => if i = k then 1 else 0 := fun x t =>
    ((hasDerivAt_mul_const _).const_add (x i)).ofReal_comp.congr_deriv (by simp [apply_ite])
  --> d₀ : ∀ (k i : Fin 3), HasSlant k (fun x => ofSpace x i) fun x => if i = k then 1 else 0
  have d (n k) : HasSlant k ((derived n s).extend <| ofSpace ·)
      fun x => 2 * ofSpace x k * (derived (n + 1) s).extend (ofSpace x) := fun x t =>
    ((hasDerivAt_derived n s _).comp t (HasDerivAt.fun_sum (u := .univ) fun i _ =>
        (d₀ k i x t).fun_mul (d₀ k i x t))).congr_deriv <|
      (mul_comm ..).trans <| congrArg (· * _) (by simp [Finset.sum_add_distrib, two_mul])
  rw [e] at hs ⊢
  --> hs : IsSchwartz fun x => jet s Op.one (ofSpace x)
  --> ⊢ (o.act fun x => jet s Op.one (ofSpace x)) = fun x => jet s o (ofSpace x)
  have d₁ (k) : slant k (jet s .one <| ofSpace ·) = (jet s (.axis k) <| ofSpace ·) :=
    (d 0 k).slant_eq hs.temperate.1
  have d₂ (k) : slant k (jet s (.axis k) <| ofSpace ·) =
      fun x => 2 * (derived 1 s).extend (ofSpace x) +
        2 * ofSpace x k * (2 * ofSpace x k * (derived 2 s).extend (ofSpace x)) :=
    HasSlant.slant_eq
      (fun x t => (((d₀ k k x t).const_mul 2).fun_mul (d 1 k x t)).congr_deriv (by simp))
      (d₁ k ▸ isSchwartz_slant hs k).temperate.1
  cases o <;> simp only [Op.act, d₁, d₂]
  --> ⊢ (fun x => ∑ x_1, (2 * (derived 1 s).extend (ofSpace x) + 2 * ofSpace x x_1 * (2 * ofSpace x x_1 * (derived 2 s).extend (ofSpace x)))) = fun x => jet s Op.laplace (ofSpace x)
  exact funext fun x => by simp only [jet, ComplexPoint.dot, Fin.sum_univ_three]; /-> x : Space  ⊢ (long) -/ ring

theorem norm_coordinate_le (p : ComplexPoint) (k : Fin 3) : ‖p k‖ ≤ ‖p.re‖ + ‖p.im‖ :=
  (Complex.norm_le_abs_re_add_abs_im _).trans
    (add_le_add (PiLp.norm_apply_le p.re k) (PiLp.norm_apply_le p.im k))

/-- The chain rule for a function of the squared radius. -/
theorem norm_jet_le {p : ComplexPoint} {r : ℝ} {N : ℕ → ℝ} (hr : ‖p.re‖ + ‖p.im‖ ≤ r)
    (h : ∀ n, ‖(derived n s).extend p‖ ≤ N n) :
    ‖jet s o p‖ ≤ match o with
      | .one => N 0 | .axis _ => 2 * r * N 1 | .laplace => 6 * N 1 + 4 * r ^ 2 * N 2 := by
  have sq : ‖p.dot p‖ ≤ r ^ 2 := by
    refine (norm_sum_le ..).trans
      (le_trans (Eq.le ?_) ((pow_add_pow_le (norm_nonneg _) (norm_nonneg _) two_ne_zero).trans
        (pow_le_pow_left₀ (by positivity) hr 2)))
    --> ⊢ ∑ i, ‖p i * p i‖ = ‖p.re‖ ^ 2 + ‖p.im‖ ^ 2
    simp only [EuclideanSpace.real_norm_sq_eq, ← Finset.sum_add_distrib, norm_mul,
      Complex.norm_mul_self_eq_normSq, Complex.normSq_apply, ComplexPoint.re, ComplexPoint.im]
    --> ⊢ ∑ i, ((p i).re * (p i).re + (p i).im * (p i).im) = ∑ x, ((p x).re ^ 2 + (p x).im ^ 2)
    simp only [sq]
  cases o
  --> ⊢ ‖jet s Op.one p‖ ≤ match Op.one with | Op.one => N 0 | Op.axis k => 2 * r * N 1 | Op.laplace => 6 * N 1 + 4 * r ^ 2 * N 2
  · exact h 0
  --> k✝ : Fin 3
  --> ⊢ ‖jet s (Op.axis k✝) p‖ ≤ match Op.axis k✝ with | Op.one => N 0 | Op.axis k => 2 * r * N 1 | Op.laplace => 6 * N 1 + 4 * r ^ 2 * N 2
  · exact norm_mul_le_of_le (norm_mul_le_of_le (by simp) ((norm_coordinate_le ..).trans hr)) (h 1)
  --> ⊢ ‖jet s Op.laplace p‖ ≤ match Op.laplace with | Op.one => N 0 | Op.axis k => 2 * r * N 1 | Op.laplace => 6 * N 1 + 4 * r ^ 2 * N 2
  · exact norm_add_le_of_le (norm_mul_le_of_le (by simp) (h 1))
      (norm_mul_le_of_le (norm_mul_le_of_le (by simp) sq) (h 2))

variable (H : HasCells s)
include H

/-- The derivatives decay faster than any exponential, in every tube. -/
theorem wanes_jet (Y σ : ℝ) : Wanes Y σ (up_jet_height s Y σ) (jet s o) := by
  refine ⟨differentiable_jet o, fun {p} hp => ?_⟩
  --> p : ComplexPoint;  hp : ‖p.im‖ ≤ Y  ⊢ ‖jet s o p‖ ≤ up_jet_height s Y σ * rexp (-(σ * ‖p.re‖))
  obtain ⟨hw, -, hl⟩ := H
  --> hw : 0 < up_series_width s;  hl : up_cell_slope s ∈ Set.Ioo 0 1
  have l₀ := hl.1
  --> l₀ : 0 < up_cell_slope s
  have pos (n) : 0 ≤ up_derived_height n s := (derived n s).zero_le_height hl
  -- There are at most two factors of the radius. Each is below a multiple of `exp (r / 8)`, for
  -- which the Gaussian pays too.
  obtain ⟨g, hg⟩ : ∃ g, exp (‖p.re‖ / 8) = g + 1 := ⟨_, (sub_add_cancel ..).symm⟩
  have g₁ : ‖p.re‖ / 8 ≤ g := by linarith [add_one_le_exp (‖p.re‖ / 8)]
  have g₀ : 0 ≤ g := le_trans (by positivity) g₁
  rw [up_jet_height, mul_assoc, ← exp_add, ← add_sub_cancel (‖p.re‖ / 8 + ‖p.re‖ / 8) (_ + -_),
    exp_add, exp_add, hg]
  --> ⊢ ‖jet s o p‖ ≤ (up_derived_height 0 s + (2 * (|Y| + 8) + 6) * up_derived_height 1 s + 4 * (|Y| + 8) ^ 2 * up_derived_height 2 s) * ((g + 1) * (g + 1) * rexp (((Y / up_series_width s) ^ 2 + ((σ + 0.25) * up_series_width s) ^ 2) / (2 * up_cell_slope s) + -(σ * ‖p.re‖) - (‖p.re‖ / 8 + ‖p.re‖ / 8)))
  generalize hE : _ - (‖p.re‖ / 8 + ‖p.re‖ / 8) = E
  --> E : ℝ
  --> hE : ((Y / up_series_width s) ^ 2 + ((σ + 0.25) * up_series_width s) ^ 2) / (2 * up_cell_slope s) + -(σ * ‖p.re‖) - (‖p.re‖ / 8 + ‖p.re‖ / 8) = E
  --> ⊢ ‖jet s o p‖ ≤ … * ((g + 1) * (g + 1) * rexp E)
  refine (norm_jet_le o (r := (|Y| + 8) * (g + 1)) (N := (up_derived_height · s * exp E))
    (by linarith [le_abs_self Y, mul_nonneg (abs_nonneg Y) g₀]) fun n =>
      ((derived n s).norm_extend_le hl p).trans
        (mul_le_mul_of_nonneg_left (exp_le_exp.2 ?_) (pos n))).trans ?_
  --> n : ℕ
  --> ⊢ (‖p.im‖ ^ 2 / up_cell_slope s - up_cell_slope s * ‖p.re‖ ^ 2) / (2 * (derived n s).width ^ 2) ≤ E
  · rw [← hE, derived]
    --> ⊢ … / (2 * { size := up_series_size s, width := up_series_width s, coeff := up_derived n s }.width ^ 2) ≤ ((Y / up_series_width s) ^ 2 + ((σ + 0.25) * up_series_width s) ^ 2) / (2 * up_cell_slope s) + -(σ * ‖p.re‖) - (‖p.re‖ / 8 + ‖p.re‖ / 8)
    field_simp
    --> ⊢ (‖p.im‖ ^ 2 - up_cell_slope s ^ 2 * ‖p.re‖ ^ 2) * 8 ≤ (Y ^ 2 + up_series_width s ^ 4 * (σ + 0.25) ^ 2 + -(up_cell_slope s * ‖p.re‖ * 2 * up_series_width s ^ 2 * σ)) * 8 - up_cell_slope s * ‖p.re‖ * 2 * up_series_width s ^ 2 * (1 + 1)
    linarith [pow_le_pow_left₀ (norm_nonneg _) hp 2,
      sq_nonneg (up_cell_slope s * ‖p.re‖ - (σ + 1 / 4) * up_series_width s ^ 2)]
  --> ⊢ (match o with | Op.one => up_derived_height 0 s * rexp E | Op.axis k => 2 * ((|Y| + 8) * (g + 1)) * (up_derived_height 1 s * rexp E) | Op.laplace => 6 * (up_derived_height 1 s * rexp E) + 4 * ((|Y| + 8) * (g + 1)) ^ 2 * (up_derived_height 2 s * rexp E)) ≤ …
  · obtain ⟨h₀, h₁, h₂⟩ := And.intro (pos 0) (And.intro (pos 1) (pos 2))
    --> h₀ : 0 ≤ up_derived_height 0 s;  h₁ : 0 ≤ up_derived_height 1 s;  h₂ : 0 ≤ up_derived_height 2 s
    cases o <;> refine sub_nonneg.1 ?_ <;> dsimp only <;> ring_nf <;> positivity

/-- The complex translates of a jet form an entire family in `L¹`. -/
theorem isEntireField_jet : IsEntireField fun p t => jet s o (p - ofSpace t) := by
  refine ⟨fun p => ((differentiable_jet o).continuous.comp' (by fun_prop)).measurable,
    fun t => by fun_prop, fun p => |up_jet_height s ‖p.im‖ 1| * exp ‖p.re‖, _,
    by unfold up_jet_height; fun_prop, (integral_exp_neg_norm one_pos).1,
    fun t => ⟨exp_nonneg _, by simp⟩,
    fun p t => ((wanes_jet o H ‖p.im‖ 1).2 (by simp)).trans ?_⟩
  --> p : ComplexPoint;  t : Space
  --> ⊢ up_jet_height s ‖p.im‖ 1 * rexp (-(1 * ‖(p - ofSpace t).re‖)) ≤ (fun p => |up_jet_height s ‖p.im‖ 1| * rexp ‖p.re‖) p * rexp (-(1 * ‖t‖))
  rw [mul_assoc, ← exp_add, ComplexPoint.re_sub, ComplexPoint.re_ofSpace]
  --> ⊢ up_jet_height s ‖p.im‖ 1 * rexp (-(1 * ‖p.re - t‖)) ≤ |up_jet_height s ‖p.im‖ 1| * rexp (‖p.re‖ + -(1 * ‖t‖))
  exact mul_le_mul (le_abs_self _) (exp_le_exp.2 (by linarith [norm_le_insert p.re t]))
    (exp_nonneg _) (abs_nonneg _)

end Jellium.TwoSided.Kinetic

end Jellium.Upper.TwoSided.Kinetic.Derivatives

section Jellium.Upper.TwoSided.Sea.Currents

/-!
# The currents and the wakes

The current of a dipole is the whole density times the gradient of the angle of its kick. A wake is
any function with a finite band that the certificate cares to give.

`Wake/` uses both.
-/

open MeasureTheory Real Finset Numerics Jellium.Math Jellium.Kick Jellium.Dipoles
open Jellium.TwoSided.Kinetic (jet)
open scoped Shortcuts ComplexConjugate

namespace Jellium.TwoSided.Sea

variable {a s m n : ℕ}

/-- Component `k` of the gradient of a series, in polar coordinates. The first two have the order 1,
and the third has the order 0. -/
theorem jet_bearing (k : Fin 3) (z r θ φ : ℝ) :
    jet s (.axis k) (Math.ofSpace (r • bearing θ φ - onAxis z)) =
      (2 / √(up_copies (1 - k / 2)) *
        halfGradient s (1 - k / 2) z r θ * azimuth (1 - k / 2) (k % 2) φ : ℝ) := by
  simp only [Kinetic.jet_ofSpace, derived_bearing, Complex.ofReal_inj]
  --> ⊢ 2 * (r • bearing θ φ - onAxis z).ofLp k * up_derived_at 1 s (gapSq z r θ) = … * azimuth (1 - ↑k / 2) (↑k % 2) φ
  fin_cases k <;> simp [halfGradient, up_copies, azimuth, bearing, onAxis, -div_sqrt] <;> field

theorem codedProfile_current (hm : m < 2) (c : ℕ) (r θ : ℝ) :
    codedProfile c m 18 r θ = (up_filling (up_sea_of c) * up_sea + codedProfile c 0 6 r θ) *
      (2 / √(up_copies m) * gradientProfile c m r θ) := by
  have atoms : atomProfile c (16 * m + 7) r θ = gradientProfile c m r θ ∧
      atomProfile c (16 * m + 15) r θ = gradientProfile c m r θ * cis (kickAngle c r θ) := by
    interval_cases m <;> simp [atomProfile]
  simp [codedProfile, up_terms, up_term_atom, up_term_weight, sum_range_succ, mix, atoms,
    atomProfile_values, kickProfile]
  ring

namespace SeaChecks

variable (H : SeaChecks) (ha : a < up_dipoles) (hs : s < 2)
include H ha hs

/-- The tabulated current is the whole transition density, with that of the free sea, times the
velocity that the two ends of the dipole impart. -/
theorem current (k : Fin 3) (x : Space) :
    member (up_current a s k) x = (fermiKernel (seasOf a s) 0 + member (up_transition a s) x) *
      (jet s (.axis k) (Math.ofSpace (x - (upright (up_dipole_length a)).1)) -
        jet s (.axis k) (Math.ofSpace (x - (upright (up_dipole_length a)).2))) := by
  have slope (z) := jet_bearing (s := s) k z ‖x‖ (colatitude x) (longitude x)
  --> slope : ∀ (z : ℝ), jet s (Kinetic.Op.axis k) (ofSpace (‖x‖ • bearing (colatitude x) (longitude x) - onAxis z)) = ↑(2 / √↑(up_copies (1 - ↑k / 2)) * halfGradient s (1 - ↑k / 2) z ‖x‖ (colatitude x) * azimuth (1 - ↑k / 2) (↑k % 2) (longitude x))
  have ends := upright_eq (2 * a + s)
  --> ends : upright (up_dipole_length ((2 * a + s) / 2)) = (onAxis (up_offset (2 * a + s)), onAxis (-up_offset (2 * a + s)))
  rw [polar_coordinates] at slope
  --> slope : ∀ (z : ℝ), jet s (Kinetic.Op.axis k) (ofSpace (x - onAxis z)) = …
  rw [show (2 * a + s) / 2 = a by omega] at ends
  --> ends : upright (up_dipole_length a) = (onAxis (up_offset (2 * a + s)), onAxis (-up_offset (2 * a + s)))
  rw [up_current, ((H.shell ha hs).member_spec (by simp) (by omega) (by omega)).2.2.2, revolve,
    ite_eq_right one_ne_zero, axial, codedProfile_current (by omega), up_transition, ends, slope,
    slope, (H.shell ha hs).member_wide x (by simp), gradientProfile,
    show (2 * a + s) % 2 = s by omega, ← up_filling_mul]
  push_cast; ring

theorem isListed_current (k : Fin 3) (h : up_current a s k / 2 < up_profiles) :
    IsListed 1 (up_current a s k) ∧ up_profile_order (up_current a s k / 2) = 1 - k / 2 ∧
    up_current a s k % 2 = k % 2 :=
  ⟨H.isListed (H.shell ha hs) one_ne_zero (by simp) (by omega) (by rw [up_copies]; omega) h,
    ((H.shell ha hs).member_spec (by simp) (by omega) (by omega)).2.imp_right And.left⟩

/-- A wake is made from the function `φ` that its table samples. -/
theorem wake (h : up_wake a s n / 2 < up_profiles) :
    letI p := up_wake a s n / 2
    letI φ := layerHat 2 0 0 (up_profile_size p) (partialWave p)
    member (up_wake a s n) = synth (up_extent 3) (φ ·) ∧
    IsTable 3 (up_spectrum_degree 1) φ (wave 0 0 (up_profile_size p) (up_profile p))
      (up_spectrum_growth p) (up_profile_rounding p) (up_profile_norm p) := by
  have e := (H.shell (k := 1) ha hs).member_digits (v := n) (code := 19) (by simp)
    (Nat.zero_lt_succ _) two_pos
  --> e : up_profile_kind (up_member (2 * a + s) 1 n 19 0 0 / 2) = 1 ∧ up_profile_order (up_member (2 * a + s) 1 n 19 0 0 / 2) = 0 ∧ up_member (2 * a + s) 1 n 19 0 0 % 2 = 0 ∧ up_problem_of 1 (up_member (2 * a + s) 1 n 19 0 0 / 2) = 2 * a + s ∧ up_profile_vector (up_member (2 * a + s) 1 n 19 0 0 / 2) = n ∧ up_profile_code (up_member (2 * a + s) 1 n 19 0 0 / 2) = 19
  rw [← up_wake] at e
  --> e : up_profile_kind (up_wake a s n / 2) = 1 ∧ up_profile_order (up_wake a s n / 2) = 0 ∧ up_wake a s n % 2 = 0 ∧ up_problem_of 1 (up_wake a s n / 2) = 2 * a + s ∧ up_profile_vector (up_wake a s n / 2) = n ∧ up_profile_code (up_wake a s n / 2) = 19
  simpa [member, listedFun, listedHat, listedWave, up_profile_count, up_profile_terms, up_terms, e]
    using H.isTable h (e.1.trans_ne one_ne_zero) (Nat.succ_pos _)

end SeaChecks

end Jellium.TwoSided.Sea

end Jellium.Upper.TwoSided.Sea.Currents

/-!
----------------------------------------------------------------------------------------------------
# Chapter 9. The sea around two dipoles

Overlaps of two solved dipoles enclose their correlation at each node of a grid.

A *block* is a pair of shells at one distance, and a *node* is a choice of its three angles. A *job*
is a run of blocks that keep the same numbers of modes. A *couple* is two tables whose overlap a job
needs, and a *role* is the place of a sum of such overlaps in the formulas. The tables are those of
members, and of *vertices*, whose overlaps give the Coulomb energy, the pair phases and the noise.

* `Overlaps.Wigner`: Wigner's matrices
* `Overlaps.Gaunt`: Gaunt's coefficients, by a quadrature
* `Overlaps.Overlap`: Overlaps of partial waves
* `Overlaps.Boxes`: Ragged arrays
* `Overlaps.Forms`: Bounds for all orientations at once
* `TwoSided.Disc`: Disc arithmetic in single words
* `Overlaps.Shorts`: Two short numbers in a word
* `Overlaps.Lanes`: Two lanes in a word
* `Overlaps.Factors`: The tables that all overlaps share
* `Overlaps.Couples`: The coefficients of an overlap
* `Overlaps.Layout`: The first stages of a job
* `Overlaps.Synthesis`: The last stages of a job
* `TwoSided.Values`: The sums at a node
* `TwoSided.Column`: Vectors and matrices of words
* `TwoSided.Indices`: Names for the indices of a job's tables
* `TwoSided.Expansion`: Expansions with a rest
* `TwoSided.Singular`: Particles and holes, from a few modes
* `TwoSided.Leakage`: Local formulas for the particles
* `TwoSided.Placed`: Two dipoles in place
* `TwoSided.Meaning`: What the sums at a node mean
* `TwoSided.Quadratic`: The trace of a square
* `TwoSided.Sketch`: Sketches of orbitals
* `TwoSided.Logarithm`: The determinants at a node
* `TwoSided.Sketches`: The five vectors of an entry
* `TwoSided.NodeBound`: The entries at a node
* `TwoSided.JobBound`: The bound on the sum over the grid
-/

section Jellium.Upper.TwoSided.Overlaps.Wigner

/-!
# Wigner's matrices

A tilted harmonic is a combination of upright ones of the same degree and the same parity in `y`.
We need no formula for the coefficients: they are the Fourier coefficients of the tilted harmonic
along one circle of latitude, and the midpoint rule finds these exactly.

In `realY l m t`, the *twist* `t` is 0 for a cosine and 1 for a sine. The expansion is `realY_tilt`,
and `sum_circle_weight` verifies `Circles.py`.
-/

open MeasureTheory Finset Real Jellium.Math Numerics Jellium.Dipoles
open scoped Shortcuts RealInnerProductSpace

namespace Jellium.TwoSided

variable {l m m' μ t N : ℕ} {θ c : ℝ} {x : Space}

/-- The coefficient of `realY l m t` in `realY l μ t`, tilted by `θ`. -/
noncomputable def wigner (μ t : ℕ) (θ : ℝ) (m l : ℕ) : ℝ :=
  ∫ ω, realY l m t ω * realY l μ t (polarRotation (-θ) 0 ω) ∂sphereMeasure

/-- There is no sine of order 0. -/
theorem wigner_eq_zero (h : m = 0 ∨ μ = 0) : wigner μ 1 θ m l = 0 := by
  rcases h with rfl | rfl <;> simp [wigner, realY_zero_one]

theorem integral_sphere_comp_real (R : Space ≃ₗᵢ[ℝ] Space) {f : Space → ℝ} (hf : Continuous f) :
    ∫ ω, f (R ω) ∂sphereMeasure = ∫ ω, f ω ∂sphereMeasure := by
  simpa only [integral_complex_ofReal, Complex.ofReal_inj] using
    integral_sphere_comp R (Y := (f ·)) (by fun_prop)

/-- By the addition theorem, a rotated or reflected harmonic expands in those of the same degree. -/
theorem realY_isometry (R : Space ≃ₗᵢ[ℝ] Space) (h : μ ≤ l) (hx : ‖x‖ = 1) :
    realY l μ t (R x) = ∑ m ∈ range (l + 1), ∑ s ∈ range 2,
      realY l m s x * ∫ ω, realY l m s ω * realY l μ t (R ω) ∂sphereMeasure := by
  rw [← integral_legendre_mul_realY h ((R.norm_map x).trans hx),
    ← integral_sphere_comp_real R (by fun_prop), ← sum_product']
  --> ⊢ ∫ (ω : Space), (2 * ↑l + 1) / (4 * π) * legendre l ⟪R x, R ω⟫ * realY l μ t (R ω) ∂sphereMeasure = ∑ x_1 ∈ range (l + 1) ×ˢ range 2, realY l x_1.1 x_1.2 x * ∫ (ω : Space), realY l x_1.1 x_1.2 ω * realY l μ t (R ω) ∂sphereMeasure
  simp only [← integral_const_mul]
  --> ⊢ … = ∑ x_1 ∈ range (l + 1) ×ˢ range 2, ∫ (a : Space), realY l x_1.1 x_1.2 x * (realY l x_1.1 x_1.2 a * realY l μ t (R a)) ∂sphereMeasure
  rw [← integral_finsetSum _ fun _ _ => integrable_sphere (by fun_prop)]
  --> ⊢ … = ∫ (a : Space), ∑ i ∈ range (l + 1) ×ˢ range 2, realY l i.1 i.2 x * (realY l i.1 i.2 a * realY l μ t (R a)) ∂sphereMeasure
  refine integral_congr_ae (ae_sphere.mono fun ω hω => ?_)
  --> ω : Space;  hω : ‖ω‖ = 1  ⊢ (fun ω => …) ω = (fun a => …) ω
  simp only [R.inner_map_map, ← sum_realY_mul l hx hω, sum_product, sum_mul, mul_assoc]

/-- Parseval's identity, without the harmonics of the other parity. -/
theorem sum_sq_wigner_le (h : μ ≤ l) (ht : t < 2) :
    ∑ m ∈ range (l + 1), wigner μ t θ m l ^ 2 ≤ 1 := by
  let g (ω : Space) := realY l μ t (polarRotation (-θ) 0 ω)
  let w (m s : ℕ) := ∫ ω, realY l m s ω * g ω ∂sphereMeasure
  calc _ ≤ ∑ m ∈ range (l + 1), ∑ s ∈ range 2, w m s ^ 2 :=
        sum_le_sum fun m _ => single_le_sum (fun s _ => sq_nonneg (w m s)) (mem_range.2 ht)
    _ = ∫ ω, (∑ m ∈ range (l + 1), ∑ s ∈ range 2, realY l m s ω * w m s) * g ω ∂sphereMeasure := by
      simp only [← sum_product', sum_mul, mul_right_comm _ (w ..)]
      --> ⊢ ∑ x ∈ range (l + 1) ×ˢ range 2, w x.1 x.2 ^ 2 = ∫ (ω : Space), ∑ x ∈ range (l + 1) ×ˢ range 2, realY l x.1 x.2 ω * g ω * w x.1 x.2 ∂sphereMeasure
      rw [integral_finsetSum _ fun _ _ => integrable_sphere (by fun_prop)]
      --> ⊢ … = ∑ i ∈ range (l + 1) ×ˢ range 2, ∫ (a : Space), realY l i.1 i.2 a * g a * w i.1 i.2 ∂sphereMeasure
      simp only [integral_mul_const, sq, w]
    _ = ∫ ω, g ω * g ω ∂sphereMeasure :=
      integral_congr_ae (ae_sphere.mono fun ω hω => congr($(realY_isometry _ h hω) * _).symm)
    _ = _ := (integral_sphere_comp_real _ (by fun_prop)).trans (integral_realY_mul h h ht ht)
    _ ≤ 1 := by split_ifs <;> simp

theorem abs_wigner_le (h : max m μ ≤ l) (ht : t < 2) : |wigner μ t θ m l| ≤ 1 :=
  (sq_le_one_iff_abs_le_one _).1 ((sum_sq_wigner_le (by omega) ht).trans'
    (single_le_sum (fun m _ => sq_nonneg (wigner μ t θ m l)) (by grind)))

/-- The real harmonics in Cartesian coordinates. -/
theorem realY_of_unit (hx : ‖x‖ = 1) :
    realY l m t x =
      up_azimuth_norm m * (if t = 0 then ((⟨x 0, x 1⟩ : ℂ) ^ m).re else ((⟨x 0, x 1⟩ : ℂ) ^ m).im) *
        gegenbauer m (l - m) (x 2) 1 / √(gegenbauerNorm m (l - m)) / √(2 * π) := by
  simp only [realY, solidY, Complex.div_ofReal_re, Complex.div_ofReal_im, Complex.re_mul_ofReal,
    Complex.im_mul_ofReal, hx, one_pow, Int.natAbs_natCast, Int.natCast_nonneg, ite_true,
    Complex.ofReal_one, one_mul, ← Complex.mk_eq_add_mul_I, up_azimuth_norm]
  split_ifs <;> ring

/-- A turn about the axis shifts the azimuth. -/
theorem polarRotation_symm_direction (θ φ c α : ℝ) :
    (polarRotation θ φ).symm (direction c α) = polarRotation (-θ) 0 (direction c (α - φ)) := by
  refine ext_inner_left ℝ fun x => ?_
  --> x : Space
  --> ⊢ ⟪x, (polarRotation θ φ).symm (direction c α)⟫ = ⟪x, (polarRotation (-θ) 0) (direction c (α - φ))⟫
  rw [← LinearIsometryEquiv.inner_map_eq_flip]
  --> ⊢ ⟪(polarRotation θ φ) x, direction c α⟫ = ⟪x, (polarRotation (-θ) 0) (direction c (α - φ))⟫
  simp only [inner_space, polarRotation_apply, polarRotationFun, direction, Matrix.cons_val,
    cos_sub, sin_sub, cos_zero, sin_zero, cos_neg, sin_neg]
  ring

/-- A tilted harmonic is a combination of harmonics of the same degree. -/
theorem realY_tilt (h : μ ≤ l) (ht : t < 2) (hc : c ∈ Set.Icc (-1) 1) (θ α : ℝ) :
    realY l μ t (polarRotation (-θ) 0 (direction c α)) =
      ∑ m ∈ range (l + 1), wigner μ t θ m l * assocLegendre l m c * azimuth m t α / √(2 * π) := by
  -- A tilt commutes with the reflection of `y`, so cosines and sines don't mix.
  have mirror : realY l μ t (polarRotation (-θ) 0 (direction c α)) =
      (-1) ^ t * realY l μ t (polarRotation (-θ) 0 (direction c (-α))) := by
    have (a b : ℝ) : (⟨a, -b⟩ : ℂ) ^ μ = starRingEnd ℂ (⟨a, b⟩ ^ μ) := by rw [map_pow]; /-> ⊢ { re := a, im := -b } ^ μ = (starRingEnd ℂ) { re := a, im := b } ^ μ -/ rfl
    simp only [realY_of_unit, LinearIsometryEquiv.norm_map, norm_direction hc]
    interval_cases t <;>
      simp [polarRotation_apply, polarRotationFun, direction, this, -map_pow, neg_div]
  rw [← add_self_div_two (realY ..)]
  --> ⊢ (… + realY l μ t ((polarRotation (-θ) 0) (direction c α))) / 2 = …
  nth_rw 2 [mirror]
  --> ⊢ (… + (-1) ^ t * realY l μ t ((polarRotation (-θ) 0) (direction c (-α)))) / 2 = …
  rw [realY_isometry _ h (norm_direction hc _), realY_isometry _ h (norm_direction hc _), mul_sum,
    ← sum_add_distrib, sum_div]
  --> ⊢ ∑ i ∈ range (l + 1), (∑ s ∈ range 2, realY l i s (direction c α) * ∫ (ω : Space), realY l i s ω * realY l μ t ((polarRotation (-θ) 0) ω) ∂sphereMeasure + (-1) ^ t * ∑ s ∈ range 2, realY l i s (direction c (-α)) * ∫ (ω : Space), realY l i s ω * realY l μ t ((polarRotation (-θ) 0) ω) ∂sphereMeasure) / 2 = …
  refine sum_congr rfl fun m _ => ?_
  --> m : ℕ;  x✝ : m ∈ range (l + 1)
  --> ⊢ (∑ s ∈ range 2, realY l m s (direction c α) * ∫ (ω : Space), realY l m s ω * … ∂sphereMeasure + (-1) ^ t * ∑ s ∈ range 2, realY l m s (direction c (-α)) * ∫ (ω : Space), realY l m s ω * … ∂sphereMeasure) / 2 = …
  interval_cases t <;> simp only [sum_range_succ, sum_range_zero, realY_direction hc, wigner,
    azimuth, ite_true, one_ne_zero, ite_false, mul_neg, cos_neg, sin_neg] <;> ring

/-! ### The midpoint rule in the azimuth -/

/-- The midpoint rule is exact for the cosines of less than twice its size. -/
theorem sum_cos_turn_angle {n : ℤ} (h : n.natAbs < 2 * N) :
    ∑ k ∈ range N, cos (n * up_turn_angle N k) = if n = 0 then (N : ℝ) else 0 := by
  split_ifs with hn
  --> hn : n = 0  ⊢ ∑ k ∈ range N, cos (↑n * up_turn_angle N k) = ↑N
  · simp [hn]
  --> hn : ¬n = 0  ⊢ ∑ k ∈ range N, cos (↑n * up_turn_angle N k) = 0
  have hN : (N : ℝ) ≠ 0 := by norm_cast; /-> ⊢ ¬N = 0 -/ omega
  have hs : sin (n * π / (2 * N)) ≠ 0 := sin_ne_zero_iff.2 fun j e =>
    hn (Int.eq_zero_of_dvd_of_natAbs_lt_natAbs (d := 2 * N) ⟨j, by field_simp at e; rify; /-> j : ℤ;  e : ↑j * 2 * ↑N = ↑n  ⊢ ↑n = 2 * ↑N * ↑j -/ linarith⟩
      (by omega))
  refine (mul_eq_zero_iff_left (mul_ne_zero two_ne_zero hs)).1 ?_
  --> ⊢ 2 * sin (↑n * π / (2 * ↑N)) * ∑ k ∈ range N, cos (↑n * up_turn_angle N k) = 0
  rw [mul_sum]
  --> ⊢ ∑ i ∈ range N, 2 * sin (↑n * π / (2 * ↑N)) * cos (↑n * up_turn_angle N i) = 0
  refine (sum_congr rfl fun k _ => ?_).trans
    ((sum_range_sub (fun k => sin (n * π * k / N)) N).trans (by simp [hN]))
  --> k : ℕ;  x✝ : k ∈ range N
  --> ⊢ 2 * sin (↑n * π / (2 * ↑N)) * cos (↑n * up_turn_angle N k) = sin (↑n * π * ↑(k + 1) / ↑N) - sin (↑n * π * ↑k / ↑N)
  rw [sin_sub_sin, up_turn_angle]
  --> ⊢ 2 * sin (↑n * π / (2 * ↑N)) * cos (↑n * (π * (↑k + 1 / 2) / ↑N)) = 2 * sin ((↑n * π * ↑(k + 1) / ↑N - ↑n * π * ↑k / ↑N) / 2) * cos ((↑n * π * ↑(k + 1) / ↑N + ↑n * π * ↑k / ↑N) / 2)
  push_cast
  --> ⊢ … = 2 * sin ((↑n * π * (↑k + 1) / ↑N - ↑n * π * ↑k / ↑N) / 2) * cos ((↑n * π * (↑k + 1) / ↑N + ↑n * π * ↑k / ↑N) / 2)
  ring_nf

/-- Azimuthal factors of orders below `N` are exactly orthogonal on `N` nodes. -/
theorem sum_azimuth_mul (hm : m < N) (hm' : m' < N) (ht : t < 2) (h : m = 0 → t = 0) :
    ∑ k ∈ range N, azimuth m t (up_turn_angle N k) * azimuth m' t (up_turn_angle N k) =
      if m = m' then (N : ℝ) else 0 := by
  have e (α : ℝ) : azimuth m t α * azimuth m' t α =
      up_azimuth_norm m * up_azimuth_norm m' / 2 *
        (cos ((m - m' : ℤ) * α) + (-1) ^ t * cos ((m + m' : ℤ) * α)) := by
    interval_cases t <;>
      push_cast [azimuth, up_azimuth_norm, sub_mul, add_mul, cos_add, cos_sub] <;> ring
  simp (disch := omega) only [e, ← mul_sum, sum_add_distrib, sum_cos_turn_angle]
  --> ⊢ up_azimuth_norm m * up_azimuth_norm m' / 2 * ((if ↑m - ↑m' = 0 then ↑N else 0) + (-1) ^ t * if ↑m + ↑m' = 0 then ↑N else 0) = if m = m' then ↑N else 0
  by_cases e : m = m'
  --> e : m = m'
  · by_cases z : m = 0 <;> simp [← e, z, h, up_azimuth_norm, ← two_mul]
  --> e : ¬m = m'
  · simp [e, sub_eq_zero, show (m + m' : ℤ) ≠ 0 by omega]

/-- The orthogonality of the discrete cosine transform. -/
theorem sum_cos_mul_cos (hm : m < N) (hm' : m' < N) :
    ∑ k ∈ range N, cos (m * up_turn_angle N k) * cos (m' * up_turn_angle N k) =
      if m = m' then (N : ℝ) / if m = 0 then 1 else 2 else 0 := by
  have := sum_azimuth_mul hm hm' two_pos fun _ => rfl
  --> this : ∑ k ∈ range N, azimuth m 0 (up_turn_angle N k) * azimuth m' 0 (up_turn_angle N k) = if m = m' then ↑N else 0
  simp only [azimuth, ite_true, mul_mul_mul_comm _ (cos _), ← mul_sum] at this
  --> this : ((if m = 0 then 1 else √2) * if m' = 0 then 1 else √2) * ∑ i ∈ range N, cos (↑m * up_turn_angle N i) * cos (↑m' * up_turn_angle N i) = if m = m' then ↑N else 0
  rw [eq_div_of_mul_eq (by positivity) ((mul_comm ..).trans this)]
  --> ⊢ (if m = m' then ↑N else 0) / ((if m = 0 then 1 else √2) * if m' = 0 then 1 else √2) = …
  split_ifs <;> simp <;> omega

/-! ### The checker's tables -/

/-- The checker's complex powers. -/
theorem up_complex_power_eq (n t : ℕ) (a b : ℝ) (z : ℂ) :
    up_complex_power n t a b z.re z.im =
      if t = 0 then (z * ⟨a, b⟩ ^ n).re else (z * ⟨a, b⟩ ^ n).im := by
  induction n generalizing z with rw [up_complex_power]
  --> ⊢ (if 0 = 0 then if t = 0 then z.re else z.im else up_complex_power (0 - 1) t a b (z.re * a - z.im * b) (z.re * b + z.im * a)) = if t = 0 then (z * { re := a, im := b } ^ 0).re else (z * { re := a, im := b } ^ 0).im
  | zero => simp
  --> ih : ∀ (z : ℂ), up_complex_power n t a b z.re z.im = if t = 0 then (z * { re := a, im := b } ^ n).re else (z * { re := a, im := b } ^ n).im
  --> ⊢ (if n + 1 = 0 then if t = 0 then z.re else z.im else up_complex_power (n + 1 - 1) t a b (z.re * a - z.im * b) (z.re * b + z.im * a)) = if t = 0 then (z * { re := a, im := b } ^ (n + 1)).re else (z * { re := a, im := b } ^ (n + 1)).im
  | succ n ih => rw [ite_eq_right n.succ_ne_zero, pow_succ', ← mul_assoc, ← ih]; /-> ⊢ … = up_complex_power n t a b (z * { re := a, im := b }).re (z * { re := a, im := b }).im -/ rfl

theorem up_gegenbauer_norm_eq (m k : ℕ) : up_gegenbauer_norm m k = gegenbauerNorm m k := by
  simp [up_gegenbauer_norm, gegenbauerNorm]

theorem up_polar_factor_eq (m k : ℕ) (c : ℝ) : up_polar_factor m k c = gegenbauer m k c 1 := by
  rw [up_polar_factor, up_stride_start]
  --> ⊢ (if k < 36 then up_gegenbauer k 0 m c 1 c else gegenbauer m k c 1) = gegenbauer m k c 1
  exact ite_eq_right_iff.2 fun _ => up_gegenbauer_eq k 0 m c

/-- The checker samples the tilted harmonic on the circle of height `1 / 8`. -/
theorem up_tilted_eq (hc : c ∈ Set.Icc (-1) 1) (ht : t < 2) (k : ℕ) :
    up_tilted c (2 * μ + t) l k =
      realY l μ t (polarRotation (-arccos c) 0 (direction (1 / 8) (up_turn_angle (l + 1) k))) *
        √(2 * π) := by
  rw [realY_of_unit (by rw [LinearIsometryEquiv.norm_map, norm_direction (by norm_num)]),
    div_mul_cancel₀ _ (by positivity), ← one_mul (_ ^ μ), ← up_complex_power_eq]
  --> ⊢ up_tilted c (2 * μ + t) l k = up_azimuth_norm μ * up_complex_power μ t (….ofLp 0) (((polarRotation (-arccos c) 0) (direction (1 / 8) (up_turn_angle (l + 1) k))).ofLp 1) (Complex.re 1) (Complex.im 1) * gegenbauer μ (l - μ) (((polarRotation (-arccos c) 0) (direction (1 / 8) (up_turn_angle (l + 1) k))).ofLp 2) 1 / √(gegenbauerNorm μ (l - μ))
  simp only [up_tilted, show (2 * μ + t) / 2 = μ by omega, show (2 * μ + t) % 2 = t by omega,
    up_polar_factor_eq, up_gegenbauer_norm_eq, polarRotation_apply, polarRotationFun, direction,
    Matrix.cons_val, cos_zero, sin_zero, cos_neg, sin_neg, sin_arccos, cos_arccos hc.1 hc.2]
  congr 3
  · congr 1 <;> ring
  --> ⊢ √(1 - c ^ 2) * (√(1 - (1 / 8) ^ 2) * cos (up_turn_angle (l + 1) k)) + c / 8 = c * (1 / 8) - -√(1 - c ^ 2) * (√(1 - (1 / 8) ^ 2) * cos (up_turn_angle (l + 1) k))
  · ring

/-- Wigner's matrices, from the midpoint rule. -/
theorem sum_circle_weight (hc : c ∈ Set.Icc (-1) 1) (ht : t < 2) (h : max m μ ≤ l)
    (h₀ : up_circle_height l m ≠ 0) :
    ∑ k ∈ range (l + 1), up_circle_weight l m t k * up_tilted c (2 * μ + t) l k =
      wigner μ t (arccos c) m l := by
  by_cases z : t = 1 ∧ m = 0
  --> z : t = 1 ∧ m = 0
  · simp [z, wigner_eq_zero, up_circle_weight]
  --> z : ¬(t = 1 ∧ m = 0)
  rw [up_circle_height, up_assoc_legendre_eq] at h₀
  --> h₀ : assocLegendre l m (1 / 8) ≠ 0
  simp only [up_tilted_eq hc ht, realY_tilt (c := 1 / 8) (max_le_iff.1 h).2 ht (by norm_num),
    ← sum_div, div_mul_cancel₀ _ (sqrt_pos.2 two_pi_pos).ne', mul_sum, up_circle_weight,
    up_azimuth_norm, ← azimuth.eq_1, up_circle_height, up_assoc_legendre_eq]
  --> ⊢ ∑ x ∈ range (l + 1), ∑ i ∈ range (l + 1), azimuth m t (up_turn_angle (l + 1) x) / (↑(l + 1) * assocLegendre l m (1 / 8)) * (wigner μ t (arccos c) i l * assocLegendre l i (1 / 8) * azimuth i t (up_turn_angle (l + 1) x)) = wigner μ t (arccos c) m l
  simp only [div_mul_eq_mul_div, ← sum_div, mul_left_comm (azimuth ..)]
  --> ⊢ (∑ i ∈ range (l + 1), ∑ i_1 ∈ range (l + 1), wigner μ t (arccos c) i_1 l * assocLegendre l i_1 (1 / 8) * (azimuth m t (up_turn_angle (l + 1) i) * azimuth i_1 t (up_turn_angle (l + 1) i))) / … = wigner μ t (arccos c) m l
  rw [sum_comm, sum_congr rfl fun m' hm' => by
      --> m' : ℕ;  hm' : m' ∈ range (l + 1)
      --> ⊢ ∑ x ∈ range (l + 1), wigner μ t (arccos c) m' l * assocLegendre l m' (1 / 8) * (azimuth m t (up_turn_angle (l + 1) x) * azimuth m' t (up_turn_angle (l + 1) x)) = ?m.100 m'
      rw [← mul_sum, sum_azimuth_mul (by omega) (mem_range.1 hm') ht (by omega), mul_ite, mul_zero],
    sum_ite_eq_of_mem _ _ _ (mem_range.2 (by omega))]
  --> ⊢ wigner μ t (arccos c) m l * assocLegendre l m (1 / 8) * ↑(l + 1) / … = wigner μ t (arccos c) m l
  field

end Jellium.TwoSided

end Jellium.Upper.TwoSided.Overlaps.Wigner

section Jellium.Upper.TwoSided.Overlaps.Gaunt

/-!
# Gaunt's coefficients, by a quadrature

Their integrands are polynomials, so a rule with enough nodes is nearly exact (`abs_gaunt_sub_le`).
-/

open MeasureTheory Finset Real Jellium.Kick Jellium.Math Numerics
open scoped Shortcuts Polynomial

namespace Jellium.TwoSided

variable {a b m n L : ℕ} {ρ Φ : ℝ} {x : ℕ → ℝ}

/-! ### Quadrature -/

section

variable {N : ℕ} {w : ℕ → ℝ} {ε : ℝ} (h : IsRule n N x w ε)
include h

/-- A rule is almost exact for a polynomial, whose Chebyshev coefficients are bounded by it. -/
theorem abs_integral_sub_rule_le {p : ℝ[X]} {f : ℝ → ℝ} (hp : p.natDegree < N)
    (hf : ∀ c ∈ Set.Icc (-1) 1, f c = p.eval c ∧ |f c| ≤ Φ) :
    |(∫ c in -1..1, f c) - ∑ i ∈ range n, w i * f (x i)| ≤ N * (2 * Φ * ε) := by
  have mem := Polynomial.mem_degreeLT.2 (p.degree_le_natDegree.trans_lt (Nat.cast_lt.2 hp))
  --> mem : p ∈ ℝ[X]_N
  rw [← (Polynomial.Chebyshev.chebyshevTSequence ℝ).span_degreeLT (by simp), ← coe_range,
    Submodule.mem_span_image_finset_iff_exists_fun'] at mem
  --> mem : ∃ c, ∑ i ∈ range N, c i • ↑(Polynomial.Chebyshev.chebyshevTSequence ℝ) i = p
  obtain ⟨A, rfl⟩ := mem
  --> A : ℕ → ℝ;  hp : (∑ i ∈ range N, A i • ↑(Polynomial.Chebyshev.chebyshevTSequence ℝ) i).natDegree < N
  --> hf : ∀ c ∈ Set.Icc (-1) 1, f c = Polynomial.eval c (∑ i ∈ range N, A i • ↑(Polynomial.Chebyshev.chebyshevTSequence ℝ) i) ∧ |f c| ≤ Φ
  have e (θ) : f (cos θ) = ∑ k ∈ range N, A k * cos (k * θ) := by
    simp [hf _ (cos_mem_Icc θ), Polynomial.eval_finsetSum, Polynomial.Chebyshev.chebyshevTSequence]
  -- The discrete cosine transform recovers each coefficient from values of `f`.
  have small (k) (hk : k ∈ range N) : |A k| ≤ 2 * Φ := by
    have le := norm_sum_le_of_le (E := ℝ) (range N) fun j _ =>
      norm_mul_le_of_le
        (hf _ (cos_mem_Icc (up_turn_angle N j))).2 (abs_cos_le_one (k * up_turn_angle N j))
    --> le : ‖∑ b ∈ range N, f (cos (up_turn_angle N b)) * cos (↑k * up_turn_angle N b)‖ ≤ ∑ b ∈ range N, Φ * 1
    simp only [e, sum_mul, mul_assoc] at le
    --> le : ‖∑ x ∈ range N, ∑ x_1 ∈ range N, A x_1 * (cos (↑x_1 * up_turn_angle N x) * cos (↑k * up_turn_angle N x))‖ ≤ ∑ b ∈ range N, Φ * 1
    rw [sum_comm, sum_congr rfl fun l hl => by
        --> le : ‖∑ y ∈ range N, ∑ x ∈ range N, A y * (cos (↑y * up_turn_angle N x) * cos (↑k * up_turn_angle N x))‖ ≤ ∑ b ∈ range N, Φ * 1
        --> l : ℕ;  hl : l ∈ range N
        --> ⊢ ∑ x ∈ range N, A l * (cos (↑l * up_turn_angle N x) * cos (↑k * up_turn_angle N x)) = ?m.238 l
        rw [← mul_sum, sum_cos_mul_cos (mem_range.1 hl) (mem_range.1 hk), mul_ite, mul_zero],
      sum_ite_eq_of_mem' _ _ _ hk, sum_const, card_range, nsmul_eq_mul, norm_mul, norm_eq_abs,
      norm_of_nonneg (by positivity)] at le
    --> le : |A k| * (↑N / if k = 0 then 1 else 2) ≤ ↑N * (Φ * 1)
    have : (0 : ℝ) < N := Nat.cast_pos.2 h.1
    split_ifs at le <;> nlinarith [abs_nonneg (A k)]
  -- The rule is almost exact for each Chebyshev polynomial.
  replace e {c} (hc : c ∈ Set.Icc (-1) 1) : f c = ∑ k ∈ range N, A k * cos (k * arccos c) := by
    rw [← e, cos_arccos hc.1 hc.2]
  rw [intervalIntegral.integral_congr fun c hc => e (by simpa using hc),
    intervalIntegral.integral_finsetSum fun _ _ => Continuous.intervalIntegrable (by fun_prop) ..,
    sum_congr rfl fun i hi => (congrArg _ (e (h.node_mem hi))).trans (mul_sum ..), sum_comm]
  --> ⊢ |(∑ i ∈ range N, ∫ (x : ℝ) in -1..1, A i * cos (↑i * arccos x)) - ∑ y ∈ range N, ∑ x_1 ∈ range n, w x_1 * (A y * cos (↑y * arccos (x x_1)))| ≤ ↑N * (2 * Φ * ε)
  simpa [integral_cos_mul_arccos, mul_sub, mul_sum, mul_left_comm (A _)] using
    norm_sum_le_of_le (E := ℝ) _
      fun k hk => norm_mul_le_of_le (small k hk) (h.moment k (mem_range.1 hk))

/-- Gaunt's coefficients, by a nearly exact quadrature. -/
theorem abs_gaunt_sub_le (hρ : |ρ| ≤ 1) (ha : m ≤ a) (hb : m ≤ b) (hN : L + (a + b) < N) :
    |Math.gaunt ρ a b m L - ∑ i ∈ range n,
        w i * (legendre L (ρ * x i) * (assocLegendre a m (x i) * assocLegendre b m (x i)))| ≤
      N * (2 * (N * (2 * π)) * ε) := by
  obtain ⟨p, hp, ep⟩ := exists_dilated_polynomial ρ L
  --> p : ℝ[X];  hp : p.natDegree ≤ L;  ep : ∀ (c : ℝ), Polynomial.eval c p = legendre L (ρ * c)
  obtain ⟨q, hq, eq⟩ := exists_assocLegendre_polynomial ha hb
  --> q : ℝ[X];  hq : q.natDegree ≤ a + b
  --> eq : ∀ c ∈ Set.uIcc (-1) 1, assocLegendre a m c * assocLegendre b m c = Polynomial.eval c q
  refine abs_integral_sub_rule_le h ((Polynomial.natDegree_mul_le_of_le hp hq).trans_lt hN)
    fun c hc => ⟨by simp [eq c (by simpa using hc), ep], ?_⟩
  --> c : ℝ;  hc : c ∈ Set.Icc (-1) 1
  --> ⊢ |legendre L (ρ * c) * (assocLegendre a m c * assocLegendre b m c)| ≤ ↑N * (2 * π)
  have := (extends_angularPair (L := N) (m := m) (l := a) (l' := b) (by grind)
    (by grind) le_rfl).norm_le hc
  --> this : ‖↑(angularPair m a b c)‖ ≤ ↑N * rexp (2 * ↑N * 0)
  rw [Complex.norm_real, angularPair_eq hc, norm_div, norm_of_nonneg two_pi_pos.le,
    div_le_iff₀ two_pi_pos] at this
  --> this : ‖assocLegendre a m c * assocLegendre b m c‖ ≤ ↑N * rexp (2 * ↑N * 0) * (2 * π)
  grw [abs_mul, abs_legendre_mul_le hρ hc]
  --> ⊢ 1 * |assocLegendre a m c * assocLegendre b m c| ≤ ↑N * (2 * π)
  simpa using this

end

end Jellium.TwoSided

end Jellium.Upper.TwoSided.Overlaps.Gaunt

section Jellium.Upper.TwoSided.Overlaps.Overlap

/-!
# Overlaps of partial waves

Two functions are tilted, one is turned about the axis, and the other is moved along it. Their
overlap is then a triple sum, over an order and two degrees, in which each factor depends on only
one of the four variables. So on a grid the sums can be done one at a time.

That formula is `waveOverlap_place`.
-/

open MeasureTheory Finset Real Jellium.Kick Jellium.Math Jellium.Dipoles
open scoped Shortcuts RealInnerProductSpace

namespace Jellium.TwoSided

variable {m n μ μ' t t' L L' : ℕ} {k x y : ℕ → ℝ} {u v : ℕ → ℕ → ℝ} {s s' : Finset ℕ} {r c : ℝ}

@[fun_prop] theorem continuous_wave : Continuous (wave μ t L u n) := by
  unfold wave
  --> ⊢ Continuous fun ω => ∑ l ∈ Ico μ L, u l n * realY l μ t ω
  fun_prop

theorem waveOverlap_comm (g g' : RigidMotion) :
    waveOverlap n k g g' (wave μ t L u) (wave μ' t' L' v) =
      waveOverlap n k g' g (wave μ' t' L' v) (wave μ t L u) := sum_congr rfl fun j _ => by
  --> ⊢ ∫ (ω : Space), cis (k j * ⟪g 0 - g' 0, ω⟫) * ↑(wave μ t L u j (-(AffineIsometryEquiv.linearIsometryEquiv g).symm ω) * wave μ' t' L' v j ((AffineIsometryEquiv.linearIsometryEquiv g').symm ω)) ∂sphereMeasure = ∫ (ω : Space), cis (k j * ⟪g' 0 - g 0, ω⟫) * ↑(wave μ' t' L' v j (-(AffineIsometryEquiv.linearIsometryEquiv g').symm ω) * wave μ t L u j ((AffineIsometryEquiv.linearIsometryEquiv g).symm ω)) ∂sphereMeasure
  rw [← integral_sphere_comp (.neg ℝ) (by unfold cis; fun_prop), ← neg_sub (g' 0)]
  --> ⊢ ∫ (ω : Space), cis (k j * ⟪-(g' 0 - g 0), (LinearIsometryEquiv.neg ℝ) ω⟫) * ↑(wave μ t L u j (-… ((LinearIsometryEquiv.neg ℝ) ω)) * wave μ' t' L' v j (… ((LinearIsometryEquiv.neg ℝ) ω))) ∂sphereMeasure = …
  simp only [LinearIsometryEquiv.coe_neg, inner_neg_neg, map_neg, neg_neg, mul_comm (wave μ ..)]

/-- The coefficient of the degrees `a` and `b`, at the order `m` and the distance `r`. -/
noncomputable def overlapCoef (n : ℕ) (k : ℕ → ℝ) (r : ℝ) (u v : ℕ → ℕ → ℝ) (m a b : ℕ) : ℂ :=
  ∑ j ∈ range n, ((-1) ^ a * u a j * v b j : ℝ) * translation a b m (k j * r)

/-- The sums over both degrees, as an integral over the polar angle. -/
theorem sum_overlapCoef :
    ∑ b ∈ s', (∑ a ∈ s, overlapCoef n k r u v m a b * x a) * y b =
      ∑ j ∈ range n, ∫ c in -1..1, cis (k j * r * c) *
        ((∑ a ∈ s, (-1) ^ a * u a j * x a * assocLegendre a m c) *
          ∑ b ∈ s', v b j * y b * assocLegendre b m c : ℝ) := by
  simp only [← sum_element (continuous_cis_mul _)]
  --> ⊢ … = ∑ x_1 ∈ range n, ∑ b ∈ s', (∑ a ∈ s, element (fun c => cis (k x_1 * r * c)) a b m * ↑((-1) ^ a * u a x_1 * x a)) * ↑(v b x_1 * y b)
  simp only [overlapCoef, sum_mul, sum_comm (t := range n), Complex.ofReal_mul, translation]
  --> ⊢ ∑ y_1 ∈ range n, ∑ x_1 ∈ s', ∑ i ∈ s, ↑((-1) ^ i) * ↑(u i y_1) * ↑(v x_1 y_1) * element (fun c => cis (k y_1 * r * c)) i x_1 m * ↑(x i) * ↑(y x_1) = ∑ x_1 ∈ range n, ∑ x_2 ∈ s', ∑ i ∈ s, element (fun c => cis (k x_1 * r * c)) i x_2 m * (↑((-1) ^ i) * ↑(u i x_1) * ↑(x i)) * (↑(v x_2 x_1) * ↑(y x_2))
  congr! 3
  --> a✝² : x✝² ∈ range n;  a✝¹ : x✝¹ ∈ s';  a✝ : x✝ ∈ s
  --> ⊢ ↑((-1) ^ x✝) * ↑(u x✝ x✝²) * ↑(v x✝¹ x✝²) * element (fun c => cis (k x✝² * r * c)) x✝ x✝¹ m * ↑(x x✝) * ↑(y x✝¹) = element (fun c => cis (k x✝² * r * c)) x✝ x✝¹ m * (↑((-1) ^ x✝) * ↑(u x✝ x✝²) * ↑(x x✝)) * (↑(v x✝¹ x✝²) * ↑(y x✝¹))
  ring

/-- In the opposite direction, the odd degrees change sign. -/
theorem wave_neg (ω : Space) : wave μ t L u n (-ω) = wave μ t L (fun l j => (-1) ^ l * u l j) n ω :=
  sum_congr rfl fun l hl => by rw [← neg_one_smul ℝ ω, realY_smul (mem_Ico.1 hl).1]; /-> ⊢ u l n * ((-1) ^ l * realY l μ t ω) = (fun l j => (-1) ^ l * u l j) l n * realY l μ t ω -/ ring

/-- A turned function, as a Fourier series in the azimuth. -/
theorem wave_polarRotation (ht : t < 2) (hc : c ∈ Set.Icc (-1) 1) (θ φ α : ℝ) :
    wave μ t L u n ((polarRotation θ φ).symm (direction c α)) =
      ∑ m ∈ range L, (∑ l ∈ Ico (max m μ) L, u l n * wigner μ t θ m l * assocLegendre l m c) /
        √(2 * π) * azimuth m t (α - φ) := by
  simp only [sum_div, sum_mul]
  --> ⊢ … = ∑ x ∈ range L, ∑ i ∈ Ico (max x μ) L, u i n * wigner μ t θ x i * assocLegendre i x c / √(2 * π) * azimuth x t (α - φ)
  rw [sum_comm' (t' := Ico μ L) (s' := fun l => range (l + 1)) (by grind)]
  --> ⊢ … = ∑ y ∈ Ico μ L, ∑ x ∈ range (y + 1), u y n * wigner μ t θ x y * assocLegendre y x c / √(2 * π) * azimuth x t (α - φ)
  refine sum_congr rfl fun l hl => ?_
  --> l : ℕ;  hl : l ∈ Ico μ L
  --> ⊢ u l n * realY l μ t … = ∑ x ∈ range (l + 1), u l n * wigner μ t θ x l * assocLegendre l x c / √(2 * π) * azimuth x t (α - φ)
  rw [polarRotation_symm_direction, realY_tilt (mem_Ico.1 hl).1 ht hc, mul_sum]
  --> ⊢ ∑ i ∈ range (l + 1), u l n * (wigner μ t θ i l * assocLegendre l i c * azimuth i t (α - φ) / √(2 * π)) = …
  exact sum_congr rfl fun _ _ => by ring

theorem place_sub_place (r c c' φ : ℝ) : place r c 0 0 - place 0 c' φ 0 = onAxis r := by
  simp [place_apply, onAxis]

/-- The overlap, as a triple sum. -/
theorem waveOverlap_place (ht : t < 2) (ht' : t' < 2) (c c' φ : ℝ) :
    waveOverlap n k (place r c 0) (place 0 c' φ) (wave μ t L u) (wave μ' t' L' v) =
      ∑ m ∈ range (min L L'), (∑ b ∈ Ico (max m μ') L',
          (∑ a ∈ Ico (max m μ) L, overlapCoef n k r u v m a b * wigner μ t (arccos c) m a) *
            wigner μ' t' (arccos c') m b) *
        (cos (m * φ - (t - t') * (π / 2)) : ℝ) := by
  -- The integral over the azimuth pairs equal orders.
  have parseval {A B : ℕ → ℝ} (h : t = 1 → A 0 = 0) :
      ∫ α in -π..π, (∑ m ∈ range L, A m / √(2 * π) * azimuth m t α) *
          ∑ m ∈ range L', B m / √(2 * π) * azimuth m t' (α - φ) =
        ∑ m ∈ range (min L L'), A m * B m * cos (m * φ - (t - t') * (π / 2)) := by
    simp only [sum_mul_sum, mul_mul_mul_comm _ (azimuth ..), ← sum_product']
    --> ⊢ ∫ (α : ℝ) in -π..π, ∑ x ∈ range L ×ˢ range L', A x.1 / √(2 * π) * (B x.2 / √(2 * π)) * (azimuth x.1 t α * azimuth x.2 t' (α - φ)) = …
    rw [intervalIntegral.integral_finsetSum fun _ _ =>
        Continuous.intervalIntegrable (by fun_prop) ..,
      sum_product, ← range_inter_range, ← sum_ite_mem]
    --> ⊢ ∑ x ∈ range L, ∑ y ∈ range L', ∫ (x_1 : ℝ) in -π..π, A (x, y).1 / √(2 * π) * (B (x, y).2 / √(2 * π)) * (azimuth (x, y).1 t x_1 * azimuth (x, y).2 t' (x_1 - φ)) = ∑ i ∈ range L, if i ∈ range L' then A i * B i * cos (↑i * φ - (↑t - ↑t') * (π / 2)) else 0
    refine sum_congr rfl fun m _ => ?_
    --> m : ℕ;  x✝ : m ∈ range L
    --> ⊢ ∑ y ∈ range L', ∫ (x : ℝ) in -π..π, A (m, y).1 / √(2 * π) * (B (m, y).2 / √(2 * π)) * (azimuth (m, y).1 t x * azimuth (m, y).2 t' (x - φ)) = if m ∈ range L' then A m * B m * cos (↑m * φ - (↑t - ↑t') * (π / 2)) else 0
    by_cases z : m = 0 ∧ t = 1
    --> z : m = 0 ∧ t = 1
    · simp [z, h]
    --> z : ¬(m = 0 ∧ t = 1)
    simp only [intervalIntegral.integral_const_mul, integral_azimuth_mul (m := m) ht ht' (by omega),
      mul_ite, mul_zero, sum_ite_eq, div_mul_div_comm, mul_self_sqrt two_pi_pos.le,
      ← mul_assoc _ (2 * π), div_mul_cancel₀ _ two_pi_pos.ne']
  simp only [sum_overlapCoef, sum_mul (range n), ← intervalIntegral.integral_mul_const]
  --> ⊢ … = ∑ x ∈ range (min L L'), ∑ x_1 ∈ range n, ∫ (x_2 : ℝ) in -1..1, cis (k x_1 * r * x_2) * ↑((∑ a ∈ Ico (max x μ) L, (-1) ^ a * u a x_1 * wigner μ t (arccos c) x a * assocLegendre a x x_2) * ∑ b ∈ Ico (max x μ') L', v b x_1 * wigner μ' t' (arccos c') x b * assocLegendre b x x_2) * ↑(cos (↑x * φ - (↑t - ↑t') * (π / 2)))
  refine (sum_congr rfl fun j _ => ?_).trans sum_comm
  --> j : ℕ;  x✝ : j ∈ range n  ⊢ (long)
  rw [integral_sphere (by unfold cis; /-> ⊢ Continuous fun ω => Complex.exp (↑(k j * ⟪(place r c 0) 0 - (place 0 c' φ) 0, ω⟫) * Complex.I) * ↑(wave μ t L u j (-(AffineIsometryEquiv.linearIsometryEquiv (place r c 0)).symm ω) * wave μ' t' L' v j ((AffineIsometryEquiv.linearIsometryEquiv (place 0 c' φ)).symm ω)) -/ fun_prop),
    ← intervalIntegral.integral_finsetSum fun _ _ =>
      Continuous.intervalIntegrable (by unfold cis; fun_prop) ..]
  refine intervalIntegral.integral_congr fun z hz => ?_
  --> z : ℝ;  hz : z ∈ Set.uIcc (-1) 1  ⊢ (long)
  rw [Set.uIcc_of_le (by simp)] at hz
  -- A translation along the axis involves only the polar angle.
  --> hz : z ∈ Set.Icc (-1) 1  ⊢ (long)
  have e (α) : k j * ⟪onAxis r, direction z α⟫ = k j * r * z := by
    simp [inner_space, onAxis, direction, mul_assoc]
  simp only [place_sub_place, e, place_linear, wave_neg, wave_polarRotation ht hz,
    wave_polarRotation ht' hz, sub_zero]
  rw [intervalIntegral.integral_const_mul, intervalIntegral.integral_ofReal,
    parseval (by simp +contextual [wigner_eq_zero]), Complex.ofReal_sum, mul_sum]
  exact sum_congr rfl fun _ _ => by rw [Complex.ofReal_mul _ (cos _), ← mul_assoc]

end Jellium.TwoSided

end Jellium.Upper.TwoSided.Overlaps.Overlap

section Jellium.Upper.TwoSided.Overlaps.Boxes

/-!
# Ragged arrays

The checker's tables are rectangular, but ours have very unequal rows. We store them end to end,
and find the indices of a cell by bisection.

## The folder

At each node of the grid we need many overlaps, between a function that moves with one dipole and a
function that moves with the other. Both are stored as partial waves in momentum space.

* `Wigner`, `Gaunt` and `Math/Special/Rayleigh` rotate and translate a partial wave. `Overlap`
  deduces a triple sum for the overlap, in which each factor depends on one variable of the grid,
  and `Forms` bounds such sums for all orientations at once.
* `Shorts` and `Lanes` verify the packed arithmetic, and this file the ragged arrays.
* `Factors` reads the tables that all overlaps share. `Couples` does the sums that depend only on
  the distance, `Layout` the first tilt, and `Synthesis` the second tilt and the azimuth. The result
  is `Node.Ready.inLanes_value`.
-/

open Numerics Jellium.Math

namespace Jellium.TwoSided

variable {a b c i j k l s x : ℕ}

/-- The numerics return 1 for a test that passes. -/
theorem flag_eq_one {p : Prop} [Decidable p] : (if p then 1 else 0) = 1 ↔ p := by simp

theorem mul_add_lt_mul (hi : i < a) (hj : j < b) : i * b + j < a * b := by nlinarith

/-- `x` is the address of cell `(i, j, l)` in box `k`. -/
abbrev IsAddress (x k i j l : ℕ) : Prop :=
  up_at_box x = k ∧ up_at_layer x = i ∧ up_at_row x = j ∧ up_at_cell x = l

/-- `up_place` packs a box and three small indices into an address. -/
theorem isAddress_place (h : i + j + l < 4096) : IsAddress (up_place k i j l) k i j l := by
  simp only [IsAddress, up_place, up_at_box, up_at_layer, up_at_row, up_at_cell]
  --> ⊢ (((k * 4096 + i) * 4096 + j) * 4096 + l) / 68719476736 = k ∧ (((k * 4096 + i) * 4096 + j) * 4096 + l) / 16777216 % 4096 = i ∧ (((k * 4096 + i) * 4096 + j) * 4096 + l) / 4096 % 4096 = j ∧ (((k * 4096 + i) * 4096 + j) * 4096 + l) % 4096 = l
  omega

/-- Boxes with the sides `A`, `B` and `C` lie end to end, and `find` searches them by bisection. -/
structure IsRagged (A B C start : ℕ → ℕ) (find : ℕ → ℕ → ℕ → ℕ) : Prop where
  succ (k : ℕ) : start (k + 1) = start k + A k * B k * C k
  step (n low p : ℕ) : find n low p =
    if n < 2 then low else
      if p < start (low + n / 2) then find (n / 2) low p else find (n - n / 2) (low + n / 2) p

/-- Among the boxes from `first` to `last`, the number `p` of a cell determines its address. -/
theorem IsRagged.locate {A B C start find} (h : IsRagged A B C start find) {first last p : ℕ}
    (hk : first ≤ k ∧ k < last) (hi : i < A k) (hj : j < B k) (hl : l < C k)
    (hp : p = start k - start first + (i * B k + j) * C k + l) :
    p < start last - start first ∧ find (last - first) first (start first + p) = k ∧
    ∀ box, up_unravel box (start first + p - start k) (B k) (C k) = up_place box i j l := by
  have mono : Monotone start := monotone_nat_of_le_succ fun k => by simp [h.succ]
  have := And.intro (mono hk.1) (h.succ k ▸ mono (a := k + 1) hk.2)
  --> this : start first ≤ start k ∧ start k + A k * B k * C k ≤ start last
  have lt := mul_add_lt_mul (mul_add_lt_mul hi hj) hl
  --> lt : (i * B k + j) * C k + l < A k * B k * C k
  have found (n low) (_ : low ≤ k ∧ k < low + n) : find n low (start first + p) = k := by
    induction n using Nat.strong_induction_on generalizing low with | _ n ih
    --> ih : ∀ m < n, ∀ (low : ℕ), low ≤ k ∧ k < low + m → find m low (start first + p) = k
    have := And.intro (@mono (low + n / 2) k) (h.succ k ▸ @mono (k + 1) (low + n / 2))
    --> this : (low + n / 2 ≤ k → start (low + n / 2) ≤ start k) ∧ (k + 1 ≤ low + n / 2 → start k + A k * B k * C k ≤ start (low + n / 2))
    rw [h.step]
    --> ⊢ (if n < 2 then low else if start first + p < start (low + n / 2) then find (n / 2) low (start first + p) else find (n - n / 2) (low + n / 2) (start first + p)) = k
    split_ifs
    --> h✝ : n < 2  ⊢ low = k
    · omega
    --> h✝¹ : ¬n < 2;  h✝ : start first + p < start (low + n / 2)  ⊢ find (n / 2) low (start first + p) = k
    all_goals exact ih _ (by omega) _ (by omega)
  refine ⟨by omega, found _ _ (by omega), fun _ => ?_⟩
  --> ⊢ up_unravel x✝ (start first + p - start k) (B k) (C k) = up_place x✝ i j l
  simp only [show start first + p - start k = (i * B k + j) * C k + l by omega, up_unravel,
    digits_spec hl, digits_spec hj]

/-- The number of a cell on a shelf gives back its box and its indices. -/
theorem up_address_row (h : up_fits s k a b c = 1) (hi : i < a) (hj : j < b) (hl : l < c) :
    up_row s k i j + l < up_shelf_cells s ∧
    IsAddress (up_address s (up_row s k i j + l)) k i j l := by
  obtain ⟨hk, ha, hb, hc, h⟩ := flag_eq_one.1 h
  --> hk : k < up_shelf_length s;  ha : a ≤ up_box s k 0;  hb : b ≤ up_box s k 1;  hc : c ≤ up_box s k 2
  --> h : a + b + c < 4096
  have R : IsRagged (up_box_data 0) (up_box_data 1) (up_box_data 2) up_box_start up_find_box :=
    ⟨fun _ => by rw [up_box_start]; simp, up_find_box.eq_1⟩
  obtain ⟨lt, e⟩ :=
    R.locate (p := up_row s k i j + l) ⟨Nat.le_add_right .., Nat.add_lt_of_lt_sub' hk⟩
      (hi.trans_le ha) (hj.trans_le hb) (hl.trans_le hc) rfl
  --> lt : up_row s k i j + l < up_box_start (up_first_box (s + 1)) - up_box_start (up_first_box s)
  --> e : up_find_box (up_first_box (s + 1) - up_first_box s) (up_first_box s) (up_box_start (up_first_box s) + (up_row s k i j + l)) = up_first_box s + k ∧ ∀ (box : ℕ), up_unravel box (up_box_start (up_first_box s) + (up_row s k i j + l) - up_box_start (up_first_box s + k)) (up_box_data 1 (up_first_box s + k)) (up_box_data 2 (up_first_box s + k)) = up_place box i j l
  simp only [up_address, up_shelf_length, e, Nat.add_sub_cancel_left]
  --> ⊢ up_row s k i j + l < up_shelf_cells s ∧ IsAddress (up_place k i j l) k i j l
  exact ⟨lt, isAddress_place (by omega)⟩

end Jellium.TwoSided

end Jellium.Upper.TwoSided.Overlaps.Boxes

section Jellium.Upper.TwoSided.Overlaps.Forms

/-!
# Bounds for all orientations at once

An overlap is a bilinear form in Wigner's matrices for the two tilts. We use only that their columns
have norm at most one. That stays true if entries are erased, so one bound on the form controls both
the error of the result and the size of every partial sum on the way to it.

`FormLe` is such a bound. `waveOverlap_eq_form` writes an overlap as a form, and
`formLe_sub_sphereCoef` bounds the error from truncating and rounding it.
-/

open Finset Real Jellium.Kick Jellium.Math
open scoped Shortcuts

namespace Jellium.TwoSided

/-- A triangular matrix `x m l`, in which the column of each degree `l` has norm at most one. -/
structure IsTilt (x : ℕ → ℕ → ℝ) : Prop where
  zero {m l : ℕ} : l < m → x m l = 0
  sum_le (n l : ℕ) : ∑ m ∈ range n, x m l ^ 2 ≤ 1

variable {a b m n μ t : ℕ} {x y : ℕ → ℕ → ℝ} {B B' Φ ε : ℝ} {s : Finset ℕ} {p q r u v : ℕ → ℝ}
  {C C' : ℕ → ℕ → ℕ → ℂ} {O : ℕ → ℕ → ℂ} {F : ℝ → ℂ}

theorem IsTilt.abs_le (h : IsTilt x) (m l : ℕ) : |x m l| ≤ 1 :=
  (sq_le_one_iff_abs_le_one _).1 ((h.sum_le (m + 1) l).trans'
    (single_le_sum (fun m _ => sq_nonneg (x m l)) (self_mem_range_succ m)))

/-- The entries may be multiplied by any factors of modulus at most one. -/
theorem IsTilt.mul (h : IsTilt x) (hy : ∀ m l, |y m l| ≤ 1) : IsTilt fun m l => x m l * y m l :=
  ⟨fun lt => by rw [h.zero lt, zero_mul], fun n l =>
    (h.sum_le n l).trans' (sum_le_sum fun m _ => by grw [sq_le_sq, abs_mul, hy, mul_one])⟩

theorem IsTilt.sum_abs_mul_le (h : IsTilt x) (n l : ℕ) (p : ℕ → ℝ) :
    ∑ m ∈ range n, |x m l| * p m ≤ √(∑ m ∈ range n, p m ^ 2) := by
  grw [sum_mul_le_sqrt_mul_sqrt, sqrt_le_one.2 (by simpa using h.sum_le n l), one_mul]

/-- A matrix with one row of small entries, which picks a partial sum out of a form. -/
theorem isTilt_row (h : ∀ l ∈ s, m ≤ l ∧ |r l| ≤ 1) :
    IsTilt fun k l => if k = m then if l ∈ s then r l else 0 else 0 :=
  ⟨by grind, fun n l => by simp; /-> ⊢ (if m < n then if l ∈ s then r l ^ 2 else 0 else 0) ≤ 1 -/ split_ifs <;> simp [*]⟩

/-- Wigner's matrix for the tilt with the cosine `c`, extended by zeros. -/
noncomputable def tiltMatrix (μ t : ℕ) (c : ℝ) (m l : ℕ) : ℝ :=
  if max m μ ≤ l then wigner μ t (arccos c) m l else 0

/-- Wigner's matrix is unitary, so its columns have norm at most one. -/
theorem isTilt_tiltMatrix (ht : t < 2) (μ : ℕ) (c : ℝ) : IsTilt (tiltMatrix μ t c) := by
  refine ⟨fun _ => ite_eq_right (by omega), fun n l => ?_⟩
  --> n l : ℕ  ⊢ ∑ m ∈ range n, tiltMatrix μ t c m l ^ 2 ≤ 1
  by_cases h : μ ≤ l <;> simp [tiltMatrix, h, ← sum_filter]
  --> h : μ ≤ l  ⊢ ∑ a ∈ range n with a ≤ l, wigner μ t (arccos c) a l ^ 2 ≤ 1
  exact (sum_sq_wigner_le h ht).trans'
    (sum_le_sum_of_subset_of_nonneg (by grind) fun _ _ _ => sq_nonneg _)

/-- The sum of the coefficients `C m a b` over the first degree. -/
@[simps] def tiltOnce (n : ℕ) (x : ℕ → ℕ → ℝ) : (ℕ → ℕ → ℕ → ℂ) →ₗ[ℂ] ℕ → ℕ → ℂ where
  toFun C m b := ∑ a ∈ range n, C m a b * x m a
  map_add' _ _ := by ext; /-> ⊢ ∑ a ∈ range n, (x✝³ + x✝²) x✝¹ a x✝ * ↑(x x✝¹ a) = ((fun m b => ∑ a ∈ range n, x✝³ m a b * ↑(x m a)) + fun m b => ∑ a ∈ range n, x✝² m a b * ↑(x m a)) x✝¹ x✝ -/ simp [add_mul, sum_add_distrib]
  map_smul' _ _ := by ext; /-> ⊢ ∑ a ∈ range n, (x✝³ • x✝²) x✝¹ a x✝ * ↑(x x✝¹ a) = ((RingHom.id ℂ) x✝³ • fun m b => ∑ a ∈ range n, x✝² m a b * ↑(x m a)) x✝¹ x✝ -/ simp [mul_sum, mul_assoc]

/-- The sums over the order and the second degree, which follow `tiltOnce`. -/
@[simps] def tiltTwice (n : ℕ) (y : ℕ → ℕ → ℝ) : (ℕ → ℕ → ℂ) →ₗ[ℂ] ℂ where
  toFun O := ∑ m ∈ range n, ∑ b ∈ range n, O m b * y m b
  map_add' _ _ := by simp [add_mul, sum_add_distrib]
  map_smul' _ _ := by simp [mul_sum, mul_assoc]

/-- What the first tilt has left sums to at most `B`, whatever the second tilt is. -/
def RingLe (n : ℕ) (O : ℕ → ℕ → ℂ) (B : ℝ) : Prop := ∀ ⦃y⦄, IsTilt y → ‖tiltTwice n y O‖ ≤ B

/-- The form with the coefficients `C` is at most `B`, for every pair of tilts. -/
def FormLe (n : ℕ) (C : ℕ → ℕ → ℕ → ℂ) (B : ℝ) : Prop :=
  ∀ ⦃x⦄, IsTilt x → RingLe n (tiltOnce n x C) B

/-! ### Partial sums -/

theorem RingLe.row (h : RingLe n O B) (hm : m < n) (hs : s ⊆ range n)
    (hr : ∀ b ∈ s, m ≤ b ∧ |r b| ≤ 1) : ‖∑ b ∈ s, O m b * r b‖ ≤ B := by
  simpa [apply_ite Complex.ofReal, hm, inter_eq_right.2 hs] using h (isTilt_row hr)

theorem RingLe.entry (h : RingLe n O B) (hb : m ≤ b ∧ b < n) : ‖O m b‖ ≤ B := by
  simpa [hb] using h.row (s := {b}) (r := 1) (hb.1.trans_lt hb.2)

theorem FormLe.row (h : FormLe n C B) (hb : m ≤ b ∧ b < n) (hs : s ⊆ range n)
    (hr : ∀ a ∈ s, m ≤ a ∧ |r a| ≤ 1) : ‖∑ a ∈ s, C m a b * r a‖ ≤ B := by
  simpa [apply_ite Complex.ofReal, inter_eq_right.2 hs] using (h (isTilt_row hr)).entry hb

theorem FormLe.entry (h : FormLe n C B) (ha : m ≤ a ∧ a < n) (hb : m ≤ b ∧ b < n) :
    ‖C m a b‖ ≤ B := by
  simpa [ha] using h.row (s := {a}) (r := 1) hb

/-! ### Ways to bound a form -/

theorem FormLe.mono (h : FormLe n C B) (le : B ≤ B') : FormLe n C B' :=
  fun _ hx _ hy => (h hx hy).trans le

/-- A coefficient matters only if both its degrees are at least its order. -/
theorem FormLe.congr (h : FormLe n C B) (e : ∀ m a b, m ≤ a → m ≤ b → C m a b = C' m a b)
    (le : B ≤ B') : FormLe n C' B' := fun x hx y hy => by
  --> ⊢ ‖(tiltTwice n y) ((tiltOnce n x) C')‖ ≤ B'
  refine le_of_eq_of_le ?_ (h.mono le hx hy)
  --> ⊢ ‖(tiltTwice n y) ((tiltOnce n x) C')‖ = ‖(tiltTwice n y) ((tiltOnce n x) C)‖
  simp only [tiltTwice_apply, tiltOnce_apply, sum_mul]
  --> ⊢ ‖∑ x_1 ∈ range n, ∑ x_2 ∈ range n, ∑ i ∈ range n, C' x_1 i x_2 * ↑(x x_1 i) * ↑(y x_1 x_2)‖ = ‖∑ x_1 ∈ range n, ∑ x_2 ∈ range n, ∑ i ∈ range n, C x_1 i x_2 * ↑(x x_1 i) * ↑(y x_1 x_2)‖
  congr! 4 with m _ b _ a
  --> m : ℕ;  a✝² : m ∈ range n;  b : ℕ;  a✝¹ : b ∈ range n;  a : ℕ;  a✝ : a ∈ range n
  --> ⊢ C' m a b * ↑(x m a) * ↑(y m b) = C m a b * ↑(x m a) * ↑(y m b)
  obtain h | h | h : a < m ∨ b < m ∨ m ≤ a ∧ m ≤ b := by omega
  all_goals simp [hx.zero, hy.zero, e, h]

theorem FormLe.add (h : FormLe n C B) (h' : FormLe n C' B') : FormLe n (C + C') (B + B') :=
  fun _ hx _ hy => by simpa only [map_add] using norm_add_le_of_le (h hx hy) (h' hx hy)

theorem FormLe.smul (h : FormLe n C B) (z : ℂ) : FormLe n (z • C) (‖z‖ * B) :=
  fun _ hx _ hy => by grw [map_smul, map_smul, norm_smul, h hx hy]

theorem FormLe.sum {C : ℕ → ℕ → ℕ → ℕ → ℂ} (h : ∀ j ∈ s, FormLe n (C j) (p j)) :
    FormLe n (∑ j ∈ s, C j) (∑ j ∈ s, p j) :=
  fun _ hx _ hy => by simpa only [map_sum] using norm_sum_le_of_le _ fun j hj => h j hj hx hy

/-- Errors in the coefficients add up over the degrees, but not over the orders. -/
theorem formLe_of_entries {L L' : ℕ} (hn : L ≤ n ∧ L' ≤ n)
    (h : ∀ m a b, m ≤ a → m ≤ b → ‖C m a b‖ ≤ if a < L ∧ b < L' then p a * q b else 0) :
    FormLe n C ((∑ a ∈ range L, p a) * ∑ b ∈ range L', q b) := by
  intro x hx y hy
  --> x : ℕ → ℕ → ℝ;  hx : IsTilt x;  y : ℕ → ℕ → ℝ;  hy : IsTilt y
  --> ⊢ ‖(tiltTwice n y) ((tiltOnce n x) C)‖ ≤ (∑ a ∈ range L, p a) * ∑ b ∈ range L', q b
  rw [← inter_eq_right.2 (range_mono hn.1), ← inter_eq_right.2 (range_mono hn.2), ← sum_ite_mem,
    ← sum_ite_mem, sum_mul_sum, sum_comm]
  --> ⊢ … ≤ ∑ y ∈ range n, ∑ x ∈ range n, (if x ∈ range L then p x else 0) * if y ∈ range L' then q y else 0
  simp only [tiltTwice_apply, tiltOnce_apply, sum_mul, ite_zero_mul_ite_zero, mem_range]
  --> ⊢ ‖∑ x_1 ∈ range n, ∑ x_2 ∈ range n, ∑ i ∈ range n, C x_1 i x_2 * ↑(x x_1 i) * ↑(y x_1 x_2)‖ ≤ ∑ x ∈ range n, ∑ x_1 ∈ range n, if x_1 < L ∧ x < L' then p x_1 * q x else 0
  rw [← sum_comm_cycle]
  --> ⊢ ‖∑ x_1 ∈ range n, ∑ y_1 ∈ range n, ∑ z ∈ range n, C z y_1 x_1 * ↑(x z y_1) * ↑(y z x_1)‖ ≤ …
  refine norm_sum_le_of_le _ fun b _ => norm_sum_le_of_le _ fun a _ => ?_
  --> b : ℕ;  x✝¹ : b ∈ range n;  a : ℕ;  x✝ : a ∈ range n
  --> ⊢ ‖∑ z ∈ range n, C z a b * ↑(x z a) * ↑(y z b)‖ ≤ if a < L ∧ b < L' then p a * q b else 0
  have pos := (norm_nonneg _).trans (h 0 a b a.zero_le b.zero_le)
  --> pos : 0 ≤ if a < L ∧ b < L' then p a * q b else 0
  refine (mul_le_of_le_one_right pos
    ((hx.sum_abs_mul_le n a (|y · b|)).trans (by simpa using hy.sum_le n b))).trans'
    ((norm_sum_le_of_le _ fun m _ => ?_).trans (mul_sum ..).ge)
  --> m : ℕ;  x✝ : m ∈ range n
  --> ⊢ ‖C m a b * ↑(x m a) * ↑(y m b)‖ ≤ (if a < L ∧ b < L' then p a * q b else 0) * (|x m a| * |y m b|)
  obtain lt | lt | le : a < m ∨ b < m ∨ m ≤ a ∧ m ≤ b := by omega
  · simp [hx.zero lt]
  · simp [hy.zero lt]
  · exact mul_assoc (G := ℂ) .. ▸ norm_mul_le_of_le (h m a b le.1 le.2) (by simp)

/-- The norm of the degrees from `l` on. -/
noncomputable def waveTail (n : ℕ) (u : ℕ → ℝ) (l : ℕ) : ℝ := √(∑ a ∈ Ico l n, u a ^ 2)

/-- The matrix of a function, between some of the degrees of two waves. -/
theorem formLe_element (hF : Continuous F) (le : ∀ c ∈ Set.Icc (-1) 1, ‖F c‖ ≤ Φ) (u v : ℕ → ℝ)
    (l l' : ℕ) (P Q : ℕ → Prop) [DecidablePred P] [DecidablePred Q] :
    FormLe n (fun m a b => if (l ≤ a ∧ P a) ∧ l' ≤ b ∧ Q b then u a * v b * element F a b m else 0)
      (Φ * (waveTail n u l * waveTail n v l')) := by
  intro x hx y hy
  --> x : ℕ → ℕ → ℝ;  hx : IsTilt x;  y : ℕ → ℕ → ℝ;  hy : IsTilt y
  --> ⊢ ‖(tiltTwice n y) ((tiltOnce n x) fun m a b => …)‖ ≤ Φ * (waveTail n u l * waveTail n v l')
  let S (l) (P : ℕ → Prop) [DecidablePred P] (m) := {a ∈ range n | m ≤ a ∧ l ≤ a ∧ P a}
  -- Summed over the orders, a tilt doesn't increase the norm of a wave.
  have square {x} (hx : IsTilt x) (u l P) [DecidablePred P] :
      √(∑ m ∈ range n, ∑ a ∈ S l P m, (u a * x m a) ^ 2) ≤ waveTail n u l := by
    grw [waveTail, sum_le_sum fun m _ => sum_le_sum_of_subset_of_nonneg (s := S l P m)
      (t := Ico l n) (by grind) fun _ _ _ => sq_nonneg _, sum_comm]
    --> ⊢ √(∑ y ∈ Ico l n, ∑ x_1 ∈ range n, (u y * x x_1 y) ^ 2) ≤ √(∑ a ∈ Ico l n, u a ^ 2)
    gcongr with a
    --> a : ℕ;  a✝ : a ∈ Ico l n  ⊢ ∑ x_1 ∈ range n, (u a * x x_1 a) ^ 2 ≤ u a ^ 2
    simpa only [mul_pow, mul_sum] using mul_le_of_le_one_right (sq_nonneg (u a)) (hx.sum_le n a)
  have := (norm_nonneg _).trans (le 0 (by simp))
  --> this : 0 ≤ Φ
  grw [← mul_le_mul (square hx u l P) (square hy v l' Q) (sqrt_nonneg _) (sqrt_nonneg _),
    ← sum_sqrt_mul_sqrt_le _ (fun _ => by positivity) fun _ => by positivity, mul_sum]
  --> ⊢ … ≤ ∑ i ∈ range n, Φ * (√(∑ a ∈ S l P i, (u a * x i a) ^ 2) * √(∑ a ∈ S l' Q i, (v a * y i a) ^ 2))
  refine norm_sum_le_of_le _ fun m _ =>
    le_of_eq_of_le (congrArg _ ?_) (norm_sum_element_le (m := m) hF le (by grind) (by grind))
  --> m : ℕ;  x✝ : m ∈ range n
  --> ⊢ ∑ b ∈ range n, (tiltOnce n x) (fun m a b => …) m b * ↑(y m b) = ∑ b ∈ S l' Q m, (∑ a ∈ S l P m, element F a b m * ↑(u a * x m a)) * ↑(v b * y m b)
  simp only [S, sum_filter, tiltOnce_apply, sum_mul, ite_sum_zero, Complex.ofReal_mul]
  --> ⊢ ∑ x_1 ∈ range n, ∑ i ∈ range n, (if (l ≤ i ∧ P i) ∧ l' ≤ x_1 ∧ Q x_1 then ↑(u i) * ↑(v x_1) * element F i x_1 m else 0) * ↑(x m i) * ↑(y m x_1) = ∑ x_1 ∈ range n, ∑ x_2 ∈ range n, if m ≤ x_1 ∧ l' ≤ x_1 ∧ Q x_1 then (if m ≤ x_2 ∧ l ≤ x_2 ∧ P x_2 then element F x_2 x_1 m * (↑(u x_2) * ↑(x m x_2)) else 0) * (↑(v x_1) * ↑(y m x_1)) else 0
  refine sum_congr rfl fun b _ => sum_congr rfl fun a _ => ?_
  --> b : ℕ;  x✝¹ : b ∈ range n;  a : ℕ;  x✝ : a ∈ range n
  --> ⊢ (if (l ≤ a ∧ P a) ∧ l' ≤ b ∧ Q b then ↑(u a) * ↑(v b) * element F a b m else 0) * ↑(x m a) * ↑(y m b) = if m ≤ b ∧ l' ≤ b ∧ Q b then (if m ≤ a ∧ l ≤ a ∧ P a then element F a b m * (↑(u a) * ↑(x m a)) else 0) * (↑(v b) * ↑(y m b)) else 0
  have := And.intro (@hx.zero m a) (@hy.zero m b)
  --> this : (a < m → x m a = 0) ∧ (b < m → y m b = 0)
  grind [Complex.ofReal_zero]

/-- The coefficients of the overlap of two waves on one sphere. -/
noncomputable def sphereCoef (u v : ℕ → ℝ) (x : ℝ) (m a b : ℕ) : ℂ :=
  u a * v b * translation a b m x

/-- A plane wave has modulus 1, so the product of the norms bounds the form. -/
theorem formLe_sphereCoef (x : ℝ) : FormLe n (sphereCoef u v x) (waveTail n u 0 * waveTail n v 0) :=
  (formLe_element (continuous_cis_mul x) (fun _ _ => (norm_cis _).le) u v 0 0 (fun _ => True)
    fun _ => True).congr
    (by simp [sphereCoef, translation]) (one_mul _).le

/-- Two high degrees contribute the product of two small numbers. So we keep `a < L` and `b < L'`
only if one of them is below `M`. Their products `w` are rounded, and so is the plane wave. -/
theorem formLe_sub_sphereCoef {L L' M : ℕ} {x : ℝ} {w : ℕ → ℕ → ℝ} (hM : M ≤ L ∧ M ≤ L')
    (hn : L ≤ n ∧ L' ≤ n) (hF : Continuous F) (near : ∀ c ∈ Set.Icc (-1) 1, ‖F c - cis (x * c)‖ ≤ ε)
    (hw : ∀ a b, |w a b - if a < L ∧ b < L' ∧ min a b < M then u a * v b else 0| ≤
      if a < L ∧ b < L' then p a * q b else 0) :
    letI T (a b : ℕ) := waveTail n u a * waveTail n v b
    FormLe n (fun m a b => w a b * element F a b m - sphereCoef u v x m a b) (ε * T 0 0 +
      (1 + ε) * (T L 0 + T 0 L' + T M M + (∑ a ∈ range L, p a) * ∑ b ∈ range L', q b)) := by
  have le (c) (hc : c ∈ Set.Icc (-1) 1) : ‖F c‖ ≤ 1 + ε := by
    grw [norm_le_insert' _ (cis (x * c)), near c hc, norm_cis]
  let any (_ : ℕ) := True
  have cut := formLe_element (n := n) hF le u v
  --> cut : ∀ (l l' : ℕ) (P Q : ℕ → Prop) [inst : DecidablePred P] [inst_1 : DecidablePred Q], FormLe n (fun m a b => if (l ≤ a ∧ P a) ∧ l' ≤ b ∧ Q b then ↑(u a) * ↑(v b) * element F a b m else 0) ((1 + ε) * (waveTail n u l * waveTail n v l'))
  have rounding := formLe_of_entries (p := p) (q := (q · * (1 + ε))) hn fun m a b ha hb =>
    (norm_mul_le_of_le ((Complex.norm_real _).trans_le (hw a b))
      (norm_element_le hF le ha hb)).trans_eq (by simp [mul_assoc])
  -- The difference consists of the error of the plane wave, the rounding, and three ranges of
  -- degrees.
  --> rounding : FormLe n (fun m a b => ↑(w a b - if a < L ∧ b < L' ∧ min a b < M then u a * v b else 0) * element F a b m) ((∑ a ∈ range L, p a) * ∑ b ∈ range L', q b * (1 + ε))
  refine (((formLe_element (hF.sub (continuous_cis_mul x)) near u v 0 0 any any).add rounding).add
    ((((cut L 0 any (· < M)).add (cut 0 L' (· < M) any)).add (cut M M any any)).smul (-1))).congr
    (fun m a b _ _ => ?_) (le_of_eq (by rw [← sum_mul, norm_neg, norm_one]; /-> ⊢ ε * (waveTail n u 0 * waveTail n v 0) + (∑ a ∈ range L, p a) * ((∑ i ∈ range L', q i) * (1 + ε)) + 1 * ((1 + ε) * (waveTail n u L * waveTail n v 0) + (1 + ε) * (waveTail n u 0 * waveTail n v L') + (1 + ε) * (waveTail n u M * waveTail n v M)) = … + … -/ ring))
  --> m a b : ℕ;  x✝¹ : m ≤ a;  x✝ : m ≤ b  ⊢ (long)
  simp only [Pi.add_apply, Pi.smul_apply, smul_eq_mul, element_sub hF (continuous_cis_mul x), any,
    sphereCoef, translation, zero_le, and_true, true_and, ite_true]
  split_ifs <;> first | omega | push_cast; ring

/-! ### The overlap as a form -/

/-- A sum whose terms vanish outside an interval. -/
theorem sum_range_eq_sum_Ico {M : Type*} [AddCommMonoid M] {f : ℕ → M} (a : ℕ) (hb : b ≤ n)
    (h : ∀ l, l < a ∨ b ≤ l → f l = 0) : ∑ l ∈ range n, f l = ∑ l ∈ Ico a b, f l :=
  (sum_subset (by grind) (by grind)).symm

/-- An overlap is a bilinear form in the Wigner matrices of the two tilts. -/
theorem waveOverlap_eq_form {μ' t' L L' K : ℕ} {u v : ℕ → ℕ → ℝ} (ht : t < 2) (ht' : t' < 2)
    (hn : L ≤ n ∧ L' ≤ n) (hu : ∀ a ≥ L, u a = 0) (hv : ∀ b ≥ L', v b = 0) (k : ℕ → ℝ)
    (r c c' φ : ℝ) :
    waveOverlap K k (place r c 0) (place 0 c' φ) (wave μ t L u) (wave μ' t' L' v) =
      tiltTwice n (fun m b => tiltMatrix μ' t' c' m b * cos (m * φ - (t - t') * (π / 2)))
        (tiltOnce n (fun m a => tiltMatrix μ t c m a * (-1) ^ a)
          (∑ j ∈ range K, sphereCoef (u · j) (v · j) (k j * r))) := by
  simp only [waveOverlap_place ht ht', tiltTwice_apply, tiltOnce_apply, Finset.sum_apply, sum_mul,
    overlapCoef, sphereCoef, sum_sigma']
  refine sum_subset_zero_on_sdiff (by grind) ?_ ?_ <;> intro ⟨m, b, a, j⟩ h
  --> m b a j : ℕ
  --> h : ⟨m, ⟨b, ⟨a, j⟩⟩⟩ ∈ ((range n).sigma fun a => (range n).sigma fun a => (range n).sigma fun a => range K) \ (range (min L L')).sigma fun a => (Ico (max a μ') L').sigma fun a_1 => (Ico (max a μ) L).sigma fun a => range K
  --> ⊢ (long)
  · obtain h | h | h | h : L ≤ a ∨ L' ≤ b ∨ ¬max m μ ≤ a ∨ ¬max m μ' ≤ b := by grind
    all_goals simp [hu, hv, tiltMatrix, h, -sup_le_iff]
  --> m b a j : ℕ
  --> h : ⟨m, ⟨b, ⟨a, j⟩⟩⟩ ∈ (range (min L L')).sigma fun a => (Ico (max a μ') L').sigma fun a_1 => (Ico (max a μ) L).sigma fun a => range K
  --> ⊢ (long)
  · simp only [mem_sigma, mem_Ico] at h
    --> h : m ∈ range (min L L') ∧ (max m μ' ≤ b ∧ b < L') ∧ (max m μ ≤ a ∧ a < L) ∧ j ∈ range K  ⊢ (long)
    simp only [tiltMatrix, h, ite_true, Complex.ofReal_mul]
    --> ⊢ ↑((-1) ^ a) * ↑(u a j) * ↑(v b j) * translation a b m (k j * r) * ↑(wigner μ t (arccos c) m a) * ↑(wigner μ' t' (arccos c') m b) * ↑(cos (↑m * φ - (↑t - ↑t') * (π / 2))) = ↑(u a j) * ↑(v b j) * translation a b m (k j * r) * (↑(wigner μ t (arccos c) m a) * ↑((-1) ^ a)) * (↑(wigner μ' t' (arccos c') m b) * ↑(cos (↑m * φ - (↑t - ↑t') * (π / 2))))
    ring

end Jellium.TwoSided

end Jellium.Upper.TwoSided.Overlaps.Forms

section Jellium.Upper.TwoSided.Disc

/-!
# Disc arithmetic in single words

A word encodes a disc in the complex plane, and each operation returns a disc that contains all
possible results. No side conditions are needed: a result that is out of range gets a huge radius,
which is harmless for Lean's unbounded `ℕ`, and makes the checker stop.

This file reads `Discs.py`. With its rules for `InDisc`, a proof can follow a formula term by term.
-/

open Finset Numerics
open scoped Shortcuts

namespace Jellium.TwoSided

variable {a b o r n v w : ℕ} {x y : ℝ} {z z' : ℂ}

/-! ### Upper bounds -/

/-- `n` units of the last place of a disc. -/
noncomputable def ulps (n : ℕ) : ℝ := n / 2 ^ 23

theorem ulps_nonneg : 0 ≤ ulps n := by unfold ulps; /-> ⊢ 0 ≤ ↑n / 2 ^ 23 -/ positivity

theorem ulps_mono (h : a ≤ b) : ulps a ≤ ulps b := by unfold ulps; /-> ⊢ ↑a / 2 ^ 23 ≤ ↑b / 2 ^ 23 -/ gcongr

theorem ulps_add : ulps (a + b) = ulps a + ulps b := by simp [ulps, add_div]

theorem abs_div_sub_natDiv_le (a b : ℕ) : |(a / b : ℝ) - (a / b : ℕ)| ≤ 1 := by
  rw [← Nat.floor_div_eq_div (K := ℝ)]
  exact Nat.abs_sub_floor_le (by positivity)

/-- Division rounds to the nearest integer, if half the divisor has been added. -/
theorem abs_sub_natDiv_le_half (a b : ℕ) (h : y = a / b - 1 / 2) : |y - (a / b : ℕ)| ≤ 1 / 2 := by
  rw [← Nat.floor_div_eq_div (K := ℝ), abs_le]
  --> ⊢ -(1 / 2) ≤ y - ↑⌊↑a / ↑b⌋₊ ∧ y - ↑⌊↑a / ↑b⌋₊ ≤ 1 / 2
  constructor <;>
    linarith [Nat.floor_le (show 0 ≤ (a / b : ℝ) by positivity), Nat.lt_floor_add_one (a / b : ℝ)]

theorem add_le_ulps (hx : x ≤ ulps a) (hy : y ≤ ulps b) : x + y ≤ ulps (a + b) :=
  ulps_add ▸ add_le_add hx hy

/-- A product, rounded upwards. -/
theorem mul_le_ulps (hx : x ≤ ulps a) (hy : y ≤ ulps b) (h₀ : 0 ≤ y) :
    x * y ≤ ulps (up_times a b) := by
  have := le_of_abs_le (abs_div_sub_natDiv_le (a * b) 0x800000)
  --> this : ↑(a * b) / ↑8388608 - ↑(a * b / 8388608) ≤ 1
  refine (mul_le_mul hx hy h₀ ulps_nonneg).trans ?_
  --> ⊢ ulps a * ulps b ≤ ulps (up_times a b)
  push_cast [ulps, up_times] at *
  --> hx : x ≤ ↑a / 2 ^ 23;  hy : y ≤ ↑b / 2 ^ 23;  this : ↑a * ↑b / 8388608 - ↑(a * b / 8388608) ≤ 1
  --> ⊢ ↑a / 2 ^ 23 * (↑b / 2 ^ 23) ≤ (↑(a * b / 8388608) + 1) / 2 ^ 23
  linarith

theorem mul_ulps_le (h : x ≤ ulps a) : x * ulps b ≤ ulps (up_times a b) :=
  mul_le_ulps h le_rfl ulps_nonneg

/-- A real number, rounded upwards. -/
theorem le_ulps_above (h : 0 < up_above x) : x ≤ ulps (up_above x) := by
  unfold up_above at *
  --> h : 0 < if |x| < 128 then up_round 30 (|x| * 8388608) + 1 else 0
  --> ⊢ x ≤ ulps (if |x| < 128 then up_round 30 (|x| * 8388608) + 1 else 0)
  split_ifs at * with hx
  --> hx : |x| < 128;  h : 0 < up_round 30 (|x| * 8388608) + 1
  --> ⊢ x ≤ ulps (up_round 30 (|x| * 8388608) + 1)
  · have := (up_round_spec (k := 30) (y := |x| * 0x800000) (by positivity) (by linarith)).2
    --> this : |↑(up_round 30 (|x| * 8388608)) - |x| * 8388608| ≤ 1
    push_cast [ulps]
    --> ⊢ x ≤ (↑(up_round 30 (|x| * 8388608)) + 1) / 2 ^ 23
    linarith [neg_le_of_abs_le this, le_abs_self x]
  --> hx : ¬|x| < 128;  h : 0 < 0  ⊢ x ≤ ulps 0
  · omega

/-- The integer square root, with eight more bits, is rounded up. -/
theorem le_up_fine_root (n : ℕ) : 256 * √n ≤ up_fine_root n := by
  fun_induction up_fine_root n with
  | case1 n h =>
    --> h : n < 262144  ⊢ 256 * √↑n ≤ ↑(up_root_table n)
    have : √n ≤ 512 := Real.sqrt_le_iff.2 ⟨by simp, mod_cast h.le⟩
    have := (up_round_spec (k := 17) (y := 256 * √n) (by positivity) (by linarith)).2
    --> this : |↑(up_round 17 (256 * √↑n)) - 256 * √↑n| ≤ 1
    push_cast [up_root_table]
    --> ⊢ 256 * √↑n ≤ ↑(up_round 17 (256 * √↑n)) + 1
    linarith [neg_le_of_abs_le this]
  | case2 n h ih =>
    --> h : ¬n < 262144;  ih : 256 * √↑(n / 256 + 1) ≤ ↑(up_fine_root (n / 256 + 1))
    --> ⊢ 256 * √↑n ≤ ↑(16 * up_fine_root (n / 256 + 1))
    have : √n ≤ 16 * √(n / 256 + 1 : ℕ) := Real.sqrt_le_iff.2
      ⟨by positivity, by rw [mul_pow, Real.sq_sqrt (by positivity)]; norm_cast; /-> ⊢ n ≤ 16 ^ 2 * (n / 256 + 1) -/ omega⟩
    push_cast at *
    --> ih : 256 * √(↑(n / 256) + 1) ≤ ↑(up_fine_root (n / 256 + 1));  this : √↑n ≤ 16 * √(↑(n / 256) + 1)
    --> ⊢ 256 * √↑n ≤ 16 * ↑(up_fine_root (n / 256 + 1))
    linarith

/-- A square root, rounded upwards. -/
theorem sqrt_le_ulps (h : x ≤ n / (2 ^ 23) ^ 2) : √x ≤ ulps (up_root n) := by
  have := le_of_abs_le (abs_div_sub_natDiv_le (up_fine_root n) 256)
  --> this : ↑(up_fine_root n) / ↑256 - ↑(up_fine_root n / 256) ≤ 1
  grw [h, Real.sqrt_div n.cast_nonneg, Real.sqrt_sq (by simp)]
  --> ⊢ √↑n / 2 ^ 23 ≤ ulps (up_root n)
  push_cast [ulps, up_root] at *
  --> this : ↑(up_fine_root n) / 256 - ↑(up_fine_root n / 256) ≤ 1
  --> ⊢ √↑n / 2 ^ 23 ≤ (↑(up_fine_root n / 256) + 1) / 2 ^ 23
  linarith [le_up_fine_root n]

/-- A square, in units of `2⁻⁴⁶`. -/
noncomputable def ulps₂ (n : ℕ) : ℝ := n / (2 ^ 23) ^ 2

theorem sub_le_cast_sub (a b : ℕ) : (a : ℝ) - b ≤ (a - b : ℕ) :=
  sub_le_iff_le_add.2 (mod_cast le_tsub_add)

theorem le_ulps_root (h : x ^ 2 ≤ ulps₂ n) : x ≤ ulps (up_root n) :=
  (Real.le_sqrt_of_sq_le h).trans (sqrt_le_ulps le_rfl)

theorem ulps₂_squared : ulps₂ (up_squared a) = ulps a ^ 2 := by
  push_cast [ulps₂, ulps, up_squared]
  --> ⊢ ↑a * ↑a / (2 ^ 23) ^ 2 = (↑a / 2 ^ 23) ^ 2
  ring

theorem ulps₂_sum {ι : Type*} (s : Finset ι) (f : ι → ℕ) :
    ulps₂ (∑ j ∈ s, f j) = ∑ j ∈ s, ulps₂ (f j) := by simp only [ulps₂, Nat.cast_sum, sum_div]

theorem sum_le_ulps₂ {ι : Type*} {s : Finset ι} {f : ι → ℝ} {g : ι → ℕ}
    (h : ∀ j ∈ s, f j ≤ ulps₂ (g j)) : ∑ j ∈ s, f j ≤ ulps₂ (∑ j ∈ s, g j) :=
  ulps₂_sum s g ▸ sum_le_sum h

theorem sq_le_ulps₂ (h : x ≤ ulps a) (h₀ : 0 ≤ x := by positivity) : x ^ 2 ≤ ulps₂ (up_squared a) :=
  ulps₂_squared ▸ pow_le_pow_left₀ h₀ h 2

theorem ulps₂_add : ulps₂ (a + b) = ulps₂ a + ulps₂ b := by simp [ulps₂, add_div]

theorem ulps₂_mul : ulps₂ (a * b) = ulps a * ulps b := by
  push_cast [ulps₂, ulps]
  --> ⊢ ↑a * ↑b / (2 ^ 23) ^ 2 = ↑a / 2 ^ 23 * (↑b / 2 ^ 23)
  ring

theorem add_le_ulps₂ (hx : x ≤ ulps₂ a) (hy : y ≤ ulps₂ b) : x + y ≤ ulps₂ (a + b) :=
  ulps₂_add ▸ add_le_add hx hy

theorem sqrt_sub_le_ulps (hx : x ≤ ulps₂ a) (hy : ulps₂ b ≤ y) :
    √(x - y) ≤ ulps (up_root (a - b)) :=
  sqrt_le_ulps (by grw [← sub_le_cast_sub, sub_div]; /-> ⊢ x - y ≤ ↑a / (2 ^ 23) ^ 2 - ↑b / (2 ^ 23) ^ 2 -/ exact sub_le_sub hx hy)

/-- From double to single precision, rounded upwards. -/
theorem le_ulps_of_le_ulps₂ (h : x ≤ ulps₂ n) : x ≤ ulps (n / 0x800000 + 1) := by
  have := le_of_abs_le (abs_div_sub_natDiv_le n 0x800000)
  --> this : ↑n / ↑8388608 - ↑(n / 8388608) ≤ 1
  push_cast [ulps, ulps₂] at *
  --> h : x ≤ ↑n / (2 ^ 23) ^ 2;  this : ↑n / 8388608 - ↑(n / 8388608) ≤ 1
  --> ⊢ x ≤ (↑(n / 8388608) + 1) / 2 ^ 23
  linarith

theorem le_two_products : ulps a * ulps b + ulps v * ulps w ≤ ulps (up_two_products a b v w) :=
  le_ulps_of_le_ulps₂ (add_le_ulps₂ ulps₂_mul.ge ulps₂_mul.ge)

/-! ### Discs -/

/-- The complex number with the digits `a` and `b`, counted from `o`. -/
noncomputable def gridPoint (a b o : ℕ) : ℂ := ⟨(a - o) / 2 ^ 23, (b - o) / 2 ^ 23⟩

/-- The centre of a disc. -/
noncomputable def centre (w : ℕ) : ℂ := gridPoint (up_disc_re w) (up_disc_im w) 0x2000000

/-- `z` lies in the disc `w`. -/
structure InDisc (z : ℂ) (w : ℕ) : Prop where
  le : ‖z - centre w‖ ≤ ulps (up_disc_radius w)

theorem up_disc_re_lt : up_disc_re w < 0x4000000 := Nat.mod_lt _ (by simp)

theorem up_disc_im_lt : up_disc_im w < 0x4000000 := Nat.mod_lt _ (by simp)

/-- The errors of the real and imaginary parts add up. -/
theorem norm_sub_gridPoint_le (ha : |z.re * 2 ^ 23 + o - a| ≤ (v : ℝ))
    (hb : |z.im * 2 ^ 23 + o - b| ≤ (w : ℝ)) : ‖z - gridPoint a b o‖ ≤ ulps (v + w) := by
  refine (Complex.norm_le_abs_re_add_abs_im _).trans (add_le_ulps ?_ ?_) <;>
    simp only [gridPoint, ulps, Complex.sub_re, Complex.sub_im, abs_le] at * <;>
    constructor <;> linarith

theorem norm_le_of_parts {ε : ℝ} (re : |z.re| ≤ ε) (im : |z.im| ≤ ε) : ‖z‖ ≤ 1.5 * ε := by
  grw [z.norm_le_sqrt_two_mul_max, Real.sqrt_two_lt_three_halves, max_le re im]
  --> ⊢ 3 / 2 * ε ≤ 1.5 * ε
  norm_num

/-- The nearest point of the grid is within 3/4 of a unit. -/
theorem norm_sub_nearest_le (ha : |z.re * 2 ^ 23 + o - a| ≤ 1 / 2)
    (hb : |z.im * 2 ^ 23 + o - b| ≤ 1 / 2) : ‖z - gridPoint a b o‖ ≤ ulps₂ 0x600000 := by
  refine (norm_le_of_parts (ε := 1 / 2 ^ 24) ?_ ?_).trans (by norm_num [ulps₂]) <;>
    simp only [abs_le, gridPoint, Complex.sub_re, Complex.sub_im] at * <;> constructor <;> linarith

theorem norm_sub_le_ulps {c : ℂ} (h : ‖z - z'‖ ≤ ulps a) (h' : ‖z' - c‖ ≤ ulps b) :
    ‖z - c‖ ≤ ulps (a + b) :=
  (norm_sub_le_norm_sub_add_norm_sub ..).trans (add_le_ulps h h')

theorem inDisc_pack (ha : a < 0x4000000) (hb : b < 0x4000000)
    (h : ‖z - gridPoint a b 0x2000000‖ ≤ ulps r) : InDisc z (up_disc_pack a b r) := by
  have key (c) :
      let w := a + 0x4000000 * b + 0x10000000000000 * c
      w % 0x4000000 = a ∧ w / 0x4000000 % 0x4000000 = b ∧ w / 0x10000000000000 = c := by omega
  constructor
  --> ⊢ ‖z - centre (up_disc_pack a b r)‖ ≤ ulps (up_disc_radius (up_disc_pack a b r))
  simp only [centre, up_disc_re, up_disc_im, up_disc_radius, up_disc_pack, key]
  exact h.trans (ulps_mono (by split_ifs <;> omega))

/-- Packing a centre and a radius into a word. -/
theorem inDisc_disc (h : ‖z - gridPoint a b o‖ ≤ ulps r) : InDisc z (up_disc a b o r) := by
  unfold up_disc
  --> ⊢ InDisc z (if o ≤ min a b + 33554432 ∧ max a b < o + 33554432 then up_disc_pack (a + 33554432 - o) (b + 33554432 - o) r else up_disc_pack 33554432 33554432 (r + (a + o + (b + o))))
  split_ifs with H <;> refine inDisc_pack (by omega) (by omega) ?_
  --> H : o ≤ min a b + 33554432 ∧ max a b < o + 33554432
  --> ⊢ ‖z - gridPoint (a + 33554432 - o) (b + 33554432 - o) 33554432‖ ≤ ulps r
  · rw [gridPoint, Nat.cast_sub (by omega), Nat.cast_sub (by omega)]
    --> ⊢ ‖z - { re := (↑(a + 33554432) - ↑o - ↑33554432) / 2 ^ 23, im := (↑(b + 33554432) - ↑o - ↑33554432) / 2 ^ 23 }‖ ≤ ulps r
    simpa only [gridPoint, Nat.cast_add, sub_right_comm _ (o : ℝ), add_sub_cancel_right] using h
  --> H : ¬(o ≤ min a b + 33554432 ∧ max a b < o + 33554432)
  --> ⊢ ‖z - gridPoint 33554432 33554432 33554432‖ ≤ ulps (r + (a + o + (b + o)))
  · refine norm_sub_le_ulps h (norm_sub_gridPoint_le ?_ ?_) <;> simp only [gridPoint] <;>
      norm_num <;> exact (abs_sub ..).trans (by simp)

theorem inDisc_near (hx : |x| ≤ 4) (hy : |y| ≤ 4) : InDisc ⟨x, y⟩ (up_disc_near x y) := by
  have key {x : ℝ} (h : |x| ≤ 4) := (up_round_spec (k := 26) (y := (x + 4) * 0x800000)
    (by linarith [abs_le.1 h]) (by linarith [abs_le.1 h])).2
  --> key : ∀ {x : ℝ}, |x| ≤ 4 → |↑(up_round 26 ((x + 4) * 8388608)) - (x + 4) * 8388608| ≤ 1
  refine inDisc_disc (norm_sub_gridPoint_le (v := 1) (w := 1) ?_ ?_) <;> rw [abs_sub_comm]
  --> ⊢ |↑(up_round 26 ((x + 4) * 8388608)) - ({ re := x, im := y }.re * 2 ^ 23 + ↑33554432)| ≤ ↑1
  · convert key hx using 3 <;> norm_num [add_mul]
  --> ⊢ |↑(up_round 26 ((y + 4) * 8388608)) - ({ re := x, im := y }.im * 2 ^ 23 + ↑33554432)| ≤ ↑1
  · convert key hy using 3 <;> norm_num [add_mul]

theorem abs_centre (w : ℕ) :
    |(centre w).re| = ulps (up_disc_abs (up_disc_re w)) ∧
    |(centre w).im| = ulps (up_disc_abs (up_disc_im w)) := by
  have {a} (h : a < 0x4000000) : up_disc_abs a = ((a : ℤ) - 0x2000000).natAbs := by
    unfold up_disc_abs
    --> ⊢ max a (67108864 - a) - 33554432 = (↑a - 33554432).natAbs
    omega
  simp [this up_disc_re_lt, this up_disc_im_lt, centre, gridPoint, ulps, abs_div]

theorem norm_sq_eq_abs_parts (z : ℂ) : ‖z‖ ^ 2 = |z.re| ^ 2 + |z.im| ^ 2 := by
  rw [sq_abs, sq_abs, ← Complex.sq_norm_sub_sq_re, add_sub_cancel]

theorem norm_centre_le_length : ‖centre w‖ ≤ ulps (up_disc_length w) :=
  le_ulps_root (by simp only [norm_sq_eq_abs_parts, abs_centre, ulps₂_add, ulps₂_squared, le_refl])

theorem norm_centre_le_steps : ‖centre w‖ ≤ ulps (up_disc_steps w) :=
  (Complex.norm_le_abs_re_add_abs_im _).trans (add_le_ulps (abs_centre w).1.le (abs_centre w).2.le)

namespace InDisc

variable (h : InDisc z v)
include h

theorem congr (e : z = z') : InDisc z' v := e ▸ h

theorem norm_le : ‖z‖ ≤ ulps (up_disc_size v) :=
  (norm_le_insert' ..).trans (add_le_ulps norm_centre_le_length h.le)

theorem widen (e : ‖z' - z‖ ≤ ulps r) : InDisc z' (up_disc_widen v r) :=
  inDisc_pack up_disc_re_lt up_disc_im_lt (add_comm r _ ▸ norm_sub_le_ulps e h.le)

theorem imaginary : InDisc (z.im * Complex.I) (up_disc_imaginary v) := by
  refine inDisc_pack (by simp) up_disc_im_lt ((Complex.norm_le_abs_re_add_abs_im _).trans ?_)
  --> ⊢ |(↑z.im * Complex.I - gridPoint 33554432 (up_disc_im v) 33554432).re| + |(↑z.im * Complex.I - gridPoint 33554432 (up_disc_im v) 33554432).im| ≤ ulps (up_disc_radius v)
  simpa [centre, gridPoint] using (Complex.abs_im_le_norm _).trans h.le

theorem norm_mul_sub_le {c : ℂ} (hr : ‖z' - c‖ ≤ x) (hc : ‖c‖ ≤ y) :
    ‖z' * z - c * centre v‖ ≤ x * ulps (up_disc_size v) + y * ulps (up_disc_radius v) :=
  le_of_eq_of_le (congrArg _ (by ring))
    (norm_add_le_of_le (norm_mul_le_of_le hr h.norm_le) (norm_mul_le_of_le hc h.le))

variable (h' : InDisc z' w)
include h'

theorem add : InDisc (z + z') (up_disc_add v w) := by
  refine inDisc_disc (le_of_eq_of_le (congrArg _ ?_) (ulps_add ▸ norm_add_le_of_le h.le h'.le))
  --> ⊢ z + z' - gridPoint (up_disc_re v + up_disc_re w) (up_disc_im v + up_disc_im w) 67108864 = z - centre v + (z' - centre w)
  apply Complex.ext <;> simp [centre, gridPoint] <;> ring

theorem sub : InDisc (z - z') (up_disc_sub v w) := by
  refine inDisc_disc (le_of_eq_of_le (congrArg _ ?_) (ulps_add ▸ norm_sub_le_of_le h.le h'.le))
  --> ⊢ z - z' - gridPoint (up_disc_re v + (67108864 - up_disc_re w)) (up_disc_im v + (67108864 - up_disc_im w)) 67108864 = z - centre v - (z' - centre w)
  apply Complex.ext <;> simp [centre, gridPoint, up_disc_re_lt.le, up_disc_im_lt.le] <;> ring

theorem mul : InDisc (z * z') (up_disc_mul v w) := by
  refine inDisc_disc (le_ulps_of_le_ulps₂ ((norm_sub_le_norm_sub_add_norm_sub ..).trans
    (add_le_ulps₂ ((h'.norm_mul_sub_le h.le norm_centre_le_length).trans
      (add_le_ulps₂ ulps₂_mul.ge ulps₂_mul.ge)) (norm_sub_nearest_le ?_ ?_))))
  --> ⊢ |(centre v * centre w).re * 2 ^ 23 + ↑268435456 - ↑((up_disc_blend (up_disc_re v) (up_disc_re w) + up_disc_blend (67108864 - up_disc_im v) (up_disc_im w) + 8388608) / 16777216)| ≤ 1 / 2
  all_goals
    apply abs_sub_natDiv_le_half
    push_cast [up_disc_blend, up_disc_re_lt.le, up_disc_im_lt.le, Nat.sub_le, Complex.mul_re,
      Complex.mul_im, centre, gridPoint]
    ring

end InDisc

/-- The disc for a real centre and radius. -/
theorem inDisc_enclose (h : 0 < up_enclose x y) (hz : ‖z - x‖ ≤ y) : InDisc z (up_enclose x y) := by
  unfold up_enclose at *
  --> h : 0 < if |x| < 4 ∧ 0 < up_above y then up_disc_widen (up_disc_near x 0) (up_above y) else 0
  --> ⊢ InDisc z (if |x| < 4 ∧ 0 < up_above y then up_disc_widen (up_disc_near x 0) (up_above y) else 0)
  split_ifs at * with H
  --> H : |x| < 4 ∧ 0 < up_above y;  h : 0 < up_disc_widen (up_disc_near x 0) (up_above y)
  --> ⊢ InDisc z (up_disc_widen (up_disc_near x 0) (up_above y))
  exacts [(inDisc_near H.1.le (by simp)).widen (hz.trans (le_ulps_above H.2)), absurd h (by simp)]

/-! ### The exponential -/

theorem exp_le_three_pow (h : x ≤ n) : Real.exp x ≤ 3 ^ n := by
  grw [h, ← Real.exp_one_pow, Real.exp_one_lt_three]

/-- The table encloses the exponential at the middle of each cell. -/
theorem inDisc_exp_table (h : n < 0x4000) :
    InDisc (Real.exp ((n + 1 / 2) / 2048 - 4)) (up_exp_table n) := by
  unfold up_exp_table
  --> ⊢ InDisc … (if n < 10240 then up_disc_near (Real.exp ((↑n + 1 / 2) / 2048 - 4)) 0 else up_disc 0 0 0 (81 * 8388608))
  split_ifs with H
  --> H : n < 10240
  --> ⊢ InDisc (↑(Real.exp ((↑n + 1 / 2) / 2048 - 4))) (up_disc_near (Real.exp ((↑n + 1 / 2) / 2048 - 4)) 0)
  · rw [← Nat.add_one_le_iff] at H
    --> H : n + 1 ≤ 10240
    rify at H
    --> H : ↑n + 1 ≤ 10240
    exact inDisc_near ((Real.abs_exp _).trans_le
      ((exp_le_three_pow (n := 1) (by push_cast; linarith)).trans (by norm_num))) (by simp)
  --> H : ¬n < 10240  ⊢ InDisc (↑(Real.exp ((↑n + 1 / 2) / 2048 - 4))) (up_disc 0 0 0 (81 * 8388608))
  · rw [← Nat.add_one_le_iff] at h
    --> h : n + 1 ≤ 16384
    rify at h
    --> h : ↑n + 1 ≤ 16384
    refine inDisc_disc ?_
    --> ⊢ ‖↑(Real.exp ((↑n + 1 / 2) / 2048 - 4)) - gridPoint 0 0 0‖ ≤ ulps (81 * 8388608)
    rw [show gridPoint 0 0 0 = 0 by simp [gridPoint, Complex.ext_iff], sub_zero,
      Complex.norm_of_nonneg (Real.exp_pos _).le]
    --> ⊢ Real.exp ((↑n + 1 / 2) / 2048 - 4) ≤ ulps (81 * 8388608)
    exact (exp_le_three_pow (n := 4) (by push_cast; linarith)).trans (by norm_num [ulps])

theorem inDisc_zero : InDisc 0 up_disc_zero :=
  inDisc_pack (by simp) (by simp) (by simp [gridPoint, ulps, Complex.ext_iff])

theorem inDisc_one : InDisc 1 (up_disc 0x800000 0 0 0) :=
  inDisc_disc (norm_sub_gridPoint_le (v := 0) (w := 0) (by norm_num) (by simp))

/-- The exponential of a disc. -/
theorem InDisc.exp (h : InDisc z w) : InDisc (Complex.exp z) (up_disc_exp w) := by
  let coarse (a : ℕ) : ℝ := ((a / 4096 : ℕ) + 1 / 2) / 2048 - 4
  let δ := z - (coarse (up_disc_re w) + coarse (up_disc_im w) * Complex.I)
  unfold up_disc_exp
  --> ⊢ InDisc (Complex.exp z) (have rest := up_disc (up_disc_re w % 4096) (up_disc_im w % 4096) 2048 (up_disc_radius w); have size := up_disc_size rest; up_disc_mul (up_disc_mul (up_exp_table (up_disc_re w / 4096)) (up_cis_table (up_disc_im w / 4096))) (up_disc_widen (up_disc_add (up_disc 8388608 0 0 0) rest) (up_times size size * 3 ^ (size / 8388608 + 1))))
  extract_lets rest size
  --> rest size : ℕ  ⊢ InDisc (Complex.exp z) (up_disc_mul … …)
  have hδ : InDisc δ rest := inDisc_disc (le_of_eq_of_le
    (congrArg _ (by
      --> ⊢ δ - gridPoint (up_disc_re w % 4096) (up_disc_im w % 4096) 2048 = z - centre w
      have (a : ℕ) : (a % 4096 : ℕ) = (a : ℝ) - 4096 * (a / 4096 : ℕ) :=
        eq_sub_of_add_eq (mod_cast a.mod_add_div _)
      apply Complex.ext <;> simp [δ, centre, gridPoint, this] <;> unfold coarse <;> ring)) h.le)
  refine (((inDisc_exp_table (Nat.div_lt_of_lt_mul up_disc_re_lt)).mul (inDisc_near
    ((Real.abs_cos_le_one _).trans (by simp)) ((Real.abs_sin_le_one _).trans (by simp)))).mul
    ((inDisc_one.add hδ).widen (z' := Complex.exp δ) ?_)).congr ?_
  --> ⊢ ‖Complex.exp δ - (1 + δ)‖ ≤ ulps (up_times size size * 3 ^ (size / 8388608 + 1))
  · have p := Complex.norm_exp_sub_sum_le_norm_mul_exp δ 2
    --> p : ‖Complex.exp δ - ∑ m ∈ range 2, δ ^ m / ↑m.factorial‖ ≤ ‖δ‖ ^ 2 * Real.exp ‖δ‖
    have q := le_of_abs_le (abs_div_sub_natDiv_le size 0x800000)
    --> q : ↑size / ↑8388608 - ↑(size / 8388608) ≤ 1
    refine le_trans (by simpa [sum_range_succ, sq] using p)
      ((mul_le_mul (mul_le_ulps hδ.norm_le hδ.norm_le (norm_nonneg _))
        (exp_le_three_pow
          (n := size / 0x800000 + 1) (hδ.norm_le.trans (by push_cast [ulps] at q ⊢; /-> q : ↑size / 8388608 - ↑(size / 8388608) ≤ 1  ⊢ ↑(up_disc_size rest) / 2 ^ 23 ≤ ↑(size / 8388608) + 1 -/ linarith)))
        (Real.exp_pos _).le ulps_nonneg).trans_eq (by push_cast [ulps]; /-> ⊢ ↑(up_times (up_disc_size rest) (up_disc_size rest)) / 2 ^ 23 * 3 ^ (size / 8388608 + 1) = ↑(up_times size size) * 3 ^ (size / 8388608 + 1) / 2 ^ 23 -/ ring))
  --> ⊢ ↑(Real.exp ((↑(up_disc_re w / 4096) + 1 / 2) / 2048 - 4)) * { re := Real.cos ((↑(up_disc_im w / 4096) + 1 / 2) / 2048 - 4), im := Real.sin ((↑(up_disc_im w / 4096) + 1 / 2) / 2048 - 4) } * Complex.exp δ = Complex.exp z
  · rw [Complex.mk_eq_add_mul_I, Complex.ofReal_cos, Complex.ofReal_sin, Complex.cos_add_sin_I,
      Complex.ofReal_exp, ← Complex.exp_add, ← Complex.exp_add, add_sub_cancel]

/-- The exponential of a disc, less 1. -/
theorem InDisc.expm1 (h : InDisc z w) : InDisc (Complex.exp z - 1) (up_disc_expm1 w) := by
  have size := (norm_le_insert' z _).trans (add_le_ulps norm_centre_le_steps h.le)
  --> size : ‖z‖ ≤ ulps (up_disc_steps w + up_disc_radius w)
  simp only [up_disc_expm1]
  --> ⊢ InDisc (Complex.exp z - 1) (if up_disc_steps w + up_disc_radius w < 32768 then up_disc_widen w (up_times (up_disc_steps w + up_disc_radius w) (up_disc_steps w + up_disc_radius w)) else up_disc_sub (up_disc_exp w) (up_disc 8388608 0 0 0))
  split_ifs with small
  --> small : up_disc_steps w + up_disc_radius w < 32768  ⊢ InDisc (Complex.exp z - 1) (up_disc_widen w …)
  · exact h.widen ((Complex.norm_exp_sub_one_sub_id_le
      (size.trans ((ulps_mono small.le).trans (by norm_num [ulps])))).trans
      ((sq _).trans_le (mul_le_ulps size size (norm_nonneg _))))
  --> small : ¬up_disc_steps w + up_disc_radius w < 32768
  --> ⊢ InDisc (Complex.exp z - 1) (up_disc_sub (up_disc_exp w) (up_disc 8388608 0 0 0))
  · exact h.exp.sub inDisc_one

end Jellium.TwoSided

end Jellium.Upper.TwoSided.Disc

section Jellium.Upper.TwoSided.Overlaps.Shorts

/-!
# Two short numbers in a word

The product of two numbers of 32 bits fits a word, so a dot product of such numbers is almost exact.
It is rounded only once, at the end.

A *short* `a` stands for `a / 2³¹ - 1`, and a *twin* holds two of them (see `Twins.py`). The result
is `isShort_twinDot`.
-/

open Finset Numerics
open scoped Shortcuts

namespace Jellium.TwoSided

variable {a b c n w : ℕ} {x y ε δ : ℝ} {f g : ℕ → ℕ}

/-- The number that a short stands for. -/
noncomputable def shortValue (a : ℕ) : ℝ := a / 2 ^ 31 - 1

/-- The short `a` stands for `x`, within `ε` units of its last place. -/
structure IsShort (a : ℕ) (x ε : ℝ) : Prop where
  lt : a < 2 ^ 32
  close : |shortValue a - x| ≤ ε / 2 ^ 31

/-- A short stands for a number in `[-1, 1]`. -/
theorem abs_shortValue_le (h : a ≤ 2 ^ 32) : |shortValue a| ≤ 1 := by
  rify at h
  --> h : ↑a ≤ 2 ^ 32
  rw [shortValue, abs_le]
  --> ⊢ -1 ≤ ↑a / 2 ^ 31 - 1 ∧ ↑a / 2 ^ 31 - 1 ≤ 1
  constructor <;> linarith [a.cast_nonneg (α := ℝ)]

/-- Rounding loses half a unit, except next to 1, which has no short. -/
theorem isShort_short (h : |x| ≤ 1) (hε : ε = 1 ∨ ε = 0.51 ∧ |x| ≤ 0.9999) :
    IsShort (up_short x) x ε := by
  simp only [abs_le] at h hε
  --> h : -1 ≤ x ∧ x ≤ 1;  hε : ε = 1 ∨ ε = 0.51 ∧ -0.9999 ≤ x ∧ x ≤ 0.9999
  obtain ⟨p, q, r⟩ := up_digits_spec (b := 0) (y := (x + 1) * 0x80000000 + 0.49997) 32
    (by push_cast; /-> ⊢ 0 ≤ (x + 1) * 2147483648 + 0.49997 -/ linarith)
  --> p : up_digits 32 (2 ^ 32 / 2) 0 ((x + 1) * 2147483648 + 0.49997) < 0 + 2 ^ 32
  --> q : ↑(up_digits 32 (2 ^ 32 / 2) 0 ((x + 1) * 2147483648 + 0.49997)) ≤ (x + 1) * 2147483648 + 0.49997
  --> r : min ((x + 1) * 2147483648 + 0.49997) (↑0 + 2 ^ 32) ≤ ↑(up_digits 32 (2 ^ 32 / 2) 0 ((x + 1) * 2147483648 + 0.49997)) + 1
  refine ⟨p, ?_⟩
  --> ⊢ |shortValue (up_short x) - x| ≤ ε / 2 ^ 31
  rw [shortValue, up_short, up_round, abs_le]
  --> ⊢ -(ε / 2 ^ 31) ≤ ↑(up_digits 32 (2 ^ 32 / 2) 0 ((x + 1) * 2147483648 + 0.49997)) / 2 ^ 31 - 1 - x ∧ ↑(up_digits 32 (2 ^ 32 / 2) 0 ((x + 1) * 2147483648 + 0.49997)) / 2 ^ 31 - 1 - x ≤ ε / 2 ^ 31
  rw [Nat.cast_zero, min_le_iff] at r
  --> r : (x + 1) * 2147483648 + 0.49997 ≤ … ∨ 0 + 2 ^ 32 ≤ ↑(up_digits 32 (2 ^ 32 / 2) 0 ((x + 1) * 2147483648 + 0.49997)) + 1
  rcases hε with e | e <;> rcases r with r | r <;> constructor <;> linarith

/-- A scaled sum of words, rounded to a short. -/
theorem isShort_total (h : |up_fix_value n w - x| ≤ ε) (e : c * x = y) (hy : |y| ≤ 0.999)
    (hδ : 1 / 2 + 2 ^ 31 * (c * ε) ≤ δ ∧ δ ≤ 1000) : IsShort (up_short_total c n w) y δ := by
  replace h := abs_le.1 (norm_mul_le_of_le (Real.norm_natCast c).le h)
  --> h : -(↑c * ε) ≤ ↑c * (up_fix_value n w - x) ∧ ↑c * (up_fix_value n w - x) ≤ ↑c * ε
  rw [up_fix_value] at h
  --> h : -(↑c * ε) ≤ ↑c * (↑w / 2251799813685248 - ↑n - x) ∧ ↑c * (↑w / 2251799813685248 - ↑n - x) ≤ ↑c * ε
  rw [abs_le] at hy
  --> hy : -0.999 ≤ y ∧ y ≤ 0.999
  have pos : c * n * 2 ^ 51 ≤ c * w + 2 ^ 51 := by rify; /-> ⊢ ↑c * ↑n * 2 ^ 51 ≤ ↑c * ↑w + 2 ^ 51 -/ linarith
  obtain ⟨r, lt, eq⟩ : ∃ r < 2 ^ 20,
      2 ^ 20 * up_short_total c n w + r + c * n * 2 ^ 51 = c * w + 0x8000000080000 :=
    ⟨(c * w + 0x80000) % 2 ^ 20, by unfold up_short_total; /-> ⊢ (c * w + 524288) % 2 ^ 20 < 2 ^ 20 ∧ 2 ^ 20 * ((c * w + 2251799814209536 - c * n * 2251799813685248) / 1048576) + (c * w + 524288) % 2 ^ 20 + c * n * 2 ^ 51 = c * w + 2251799814209536 -/ omega⟩
  have := r.cast_nonneg (α := ℝ)
  --> this : 0 ≤ ↑r
  rify at lt eq
  --> lt : ↑r < 2 ^ 20
  --> eq : 2 ^ 20 * ↑(up_short_total c n w) + ↑r + ↑c * ↑n * 2 ^ 51 = ↑c * ↑w + 2251799814209536
  exact ⟨by rify; linarith, abs_le.2 (by unfold shortValue; /-> ⊢ -(δ / 2 ^ 31) ≤ ↑(up_short_total c n w) / 2 ^ 31 - 1 - y ∧ ↑(up_short_total c n w) / 2 ^ 31 - 1 - y ≤ δ / 2 ^ 31 -/ constructor <;> linarith)⟩

/-! ### Products -/

/-- The product of two shorts, as a short. -/
def shortMul (a b : ℕ) : ℕ := (a * b + 0x40000000) / 0x80000000 + 0x100000000 - (a + b)

/-- A form of `shortMul` that visibly has 32 bits, which saves later tests for overflow. -/
def wrapMul (a b : ℕ) : ℕ :=
  ((a * b + 0x40000000) / 0x80000000 + 0x200000000 - (a + b)) % 0x100000000

theorem wrapMul_le : wrapMul a b ≤ 2 ^ 32 := (Nat.mod_lt _ (by simp)).le

/-- The product of two shorts, as a word. -/
def longMul (a b : ℕ) : ℕ := a * b / 2048 + 0x10000000000000 - 0x100000 * (a + b)

section

variable (ha : a ≤ 2 ^ 32) (hb : b ≤ 2 ^ 32)
include ha hb

/-- These inequalities keep the products in range, and their subtractions exact. -/
theorem short_mul_bounds : 2 ^ 32 * (a + b) ≤ a * b + 2 ^ 64 ∧ a * b ≤ 2 ^ 31 * (a + b) := by
  constructor <;> nlinarith [mul_add_mul_le_mul_add_mul ha hb]

/-- The product is rounded to the nearest short. -/
theorem shortMul_spec :
    shortMul a b ≤ 2 ^ 32 ∧
    |shortValue (shortMul a b) - shortValue a * shortValue b| ≤ 0.5 / 2 ^ 31 := by
  have := short_mul_bounds ha hb
  --> this : 2 ^ 32 * (a + b) ≤ a * b + 2 ^ 64 ∧ a * b ≤ 2 ^ 31 * (a + b)
  obtain ⟨le, h⟩ : shortMul a b ≤ 2 ^ 32 ∧
      2 ^ 31 * (shortMul a b + a + b) ≤ a * b + 2 ^ 63 + 2 ^ 30 ∧
      a * b + 2 ^ 63 ≤ 2 ^ 31 * (shortMul a b + a + b) + 2 ^ 30 := by unfold shortMul; /-> ⊢ (a * b + 1073741824) / 2147483648 + 4294967296 - (a + b) ≤ 2 ^ 32 ∧ 2 ^ 31 * ((a * b + 1073741824) / 2147483648 + 4294967296 - (a + b) + a + b) ≤ a * b + 2 ^ 63 + 2 ^ 30 ∧ a * b + 2 ^ 63 ≤ 2 ^ 31 * ((a * b + 1073741824) / 2147483648 + 4294967296 - (a + b) + a + b) + 2 ^ 30 -/ omega
  rify at h
  --> h : 2 ^ 31 * (↑(shortMul a b) + ↑a + ↑b) ≤ ↑a * ↑b + 2 ^ 63 + 2 ^ 30 ∧ ↑a * ↑b + 2 ^ 63 ≤ 2 ^ 31 * (↑(shortMul a b) + ↑a + ↑b) + 2 ^ 30
  exact ⟨le, abs_le.2 (by unfold shortValue; /-> ⊢ -(0.5 / 2 ^ 31) ≤ ↑(shortMul a b) / 2 ^ 31 - 1 - (↑a / 2 ^ 31 - 1) * (↑b / 2 ^ 31 - 1) ∧ ↑(shortMul a b) / 2 ^ 31 - 1 - (↑a / 2 ^ 31 - 1) * (↑b / 2 ^ 31 - 1) ≤ 0.5 / 2 ^ 31 -/ constructor <;> linarith)⟩

/-- The two products agree unless a factor is at the very end of its range. -/
theorem wrapMul_eq (h : |shortValue b| ≤ 0.99999) : wrapMul a b = shortMul a b := by
  have lt : shortMul a b < 2 ^ 32 := by
    have close := (abs_le.1 (shortMul_spec ha hb).2).2
    --> close : shortValue (shortMul a b) - shortValue a * shortValue b ≤ 0.5 / 2 ^ 31
    have := le_of_abs_le (norm_mul_le_of_le (α := ℝ) (abs_shortValue_le ha) h)
    --> this : shortValue a * shortValue b ≤ 1 * 0.99999
    rw [shortValue] at close
    --> close : ↑(shortMul a b) / 2 ^ 31 - 1 - shortValue a * shortValue b ≤ 0.5 / 2 ^ 31
    rify
    --> ⊢ ↑(shortMul a b) < 2 ^ 32
    linarith
  have := short_mul_bounds ha hb
  --> this : 2 ^ 32 * (a + b) ≤ a * b + 2 ^ 64 ∧ a * b ≤ 2 ^ 31 * (a + b)
  unfold wrapMul shortMul at *
  --> lt : (a * b + 1073741824) / 2147483648 + 4294967296 - (a + b) < 2 ^ 32
  --> ⊢ ((a * b + 1073741824) / 2147483648 + 8589934592 - (a + b)) % 4294967296 = (a * b + 1073741824) / 2147483648 + 4294967296 - (a + b)
  omega

/-- Two products can share their offsets. -/
theorem longMul_add_longMul (hc : c ≤ 2 ^ 32) (hn : n ≤ 2 ^ 32) :
    longMul a b + longMul c n =
      a * b / 2048 + c * n / 2048 + 0x20000000000000 - 0x100000 * (a + b + (c + n)) := by
  have := And.intro (short_mul_bounds ha hb).1 (short_mul_bounds hc hn).1
  --> this : 2 ^ 32 * (a + b) ≤ a * b + 2 ^ 64 ∧ 2 ^ 32 * (c + n) ≤ c * n + 2 ^ 64
  unfold longMul
  --> ⊢ a * b / 2048 + 4503599627370496 - 1048576 * (a + b) + (c * n / 2048 + 4503599627370496 - 1048576 * (c + n)) = …
  omega

/-- As a word, the product errs by at most one unit. -/
theorem isFixed_longMul : IsFixed (longMul a b) (shortValue a * shortValue b) 1 := by
  have := short_mul_bounds ha hb
  --> this : 2 ^ 32 * (a + b) ≤ a * b + 2 ^ 64 ∧ a * b ≤ 2 ^ 31 * (a + b)
  obtain ⟨le, h⟩ : longMul a b ≤ 2 ^ 52 ∧ 2048 * longMul a b + 2 ^ 31 * (a + b) ≤ a * b + 2 ^ 63 ∧
      a * b + 2 ^ 63 ≤ 2048 * (longMul a b + 1) + 2 ^ 31 * (a + b) := by unfold longMul; /-> ⊢ a * b / 2048 + 4503599627370496 - 1048576 * (a + b) ≤ 2 ^ 52 ∧ 2048 * (a * b / 2048 + 4503599627370496 - 1048576 * (a + b)) + 2 ^ 31 * (a + b) ≤ a * b + 2 ^ 63 ∧ a * b + 2 ^ 63 ≤ 2048 * (a * b / 2048 + 4503599627370496 - 1048576 * (a + b) + 1) + 2 ^ 31 * (a + b) -/ omega
  rify at h
  --> h : 2048 * ↑(longMul a b) + 2 ^ 31 * (↑a + ↑b) ≤ ↑a * ↑b + 2 ^ 63 ∧ ↑a * ↑b + 2 ^ 63 ≤ 2048 * (↑(longMul a b) + 1) + 2 ^ 31 * (↑a + ↑b)
  exact ⟨le, by grw [abs_mul, abs_shortValue_le ha, abs_shortValue_le hb, mul_one],
    abs_le.2 (by unfold shortValue; /-> ⊢ -1 ≤ ↑(longMul a b) - ((↑a / 2 ^ 31 - 1) * (↑b / 2 ^ 31 - 1) + 1) * 2 ^ 51 ∧ ↑(longMul a b) - ((↑a / 2 ^ 31 - 1) * (↑b / 2 ^ 31 - 1) + 1) * 2 ^ 51 ≤ 1 -/ constructor <;> linarith)⟩

end

/-! ### Rows of twins -/

theorem up_low_lt : up_low w < 2 ^ 32 := Nat.mod_lt _ (by simp)

theorem up_high_lt : up_high w < 2 ^ 32 := up_low_lt

theorem up_low_twin (ha : a < 2 ^ 32) : up_low (up_twin a b) = a := by unfold up_low up_twin; /-> ⊢ (a + 4294967296 * b) % 4294967296 = a -/ omega

theorem up_high_twin (ha : a < 2 ^ 32) (hb : b < 2 ^ 32) : up_high (up_twin a b) = b := by
  unfold up_high up_twin; /-> ⊢ (a + 4294967296 * b) / 4294967296 % 4294967296 = b -/ omega

/-- Short `j` in the row of twins `f`. -/
noncomputable def shortAt (f : ℕ → ℕ) (j : ℕ) : ℕ :=
  if j % 2 = 0 then up_low (f (j / 2)) else up_high (f (j / 2))

theorem shortAt_le : shortAt f n ≤ 2 ^ 32 := by unfold shortAt; /-> ⊢ (if n % 2 = 0 then up_low (f (n / 2)) else up_high (f (n / 2))) ≤ 2 ^ 32 -/ split_ifs <;> exact up_low_lt.le

theorem shortAt_two_mul :
    shortAt f (2 * n) = up_low (f n) ∧ shortAt f (2 * n + 1) = up_high (f n) := by
  simp [shortAt, Nat.mul_add_div]

/-- The first `n` shorts in the row `f` stand for `x`. -/
def AreShorts (f : ℕ → ℕ) (n : ℕ) (x : ℕ → ℝ) (ε : ℝ) : Prop :=
  ∀ j < n, |shortValue (shortAt f j) - x j| ≤ ε / 2 ^ 31

/-- A row holds two shorts in each word. -/
theorem areShorts_twin {x : ℕ → ℝ} (h : ∀ j < n, IsShort (g j) (x j) ε)
    (e : ∀ q, 2 * q < n → f q = up_twin (g (2 * q)) (g (2 * q + 1))) : AreShorts f n x ε := by
  intro j hj
  --> j : ℕ;  hj : j < n  ⊢ |shortValue (shortAt f j) - x j| ≤ ε / 2 ^ 31
  obtain ⟨q, rfl | rfl⟩ := j.even_or_odd' <;> simp only [shortAt_two_mul, e q (by omega),
    up_low_twin, up_high_twin, (h _ hj).1, (h _ hj).2, (h (2 * q) (by omega)).1]

theorem sum_range_pairs {M : Type*} [AddCommMonoid M] (F : ℕ → M) (n : ℕ) :
    ∑ j ∈ range (2 * n), F j = ∑ q ∈ range n, (F (2 * q) + F (2 * q + 1)) := by
  induction n <;> simp [*, mul_add, sum_range_succ, add_assoc]

/-- The dot product of two rows of `n` twins, as a short. -/
noncomputable def twinDot (n : ℕ) (f g : ℕ → ℕ) : ℕ :=
  up_short_total 1 (2 * n) (∑ j ∈ range n,
    (longMul (up_low (f j)) (up_low (g j)) + longMul (up_high (f j)) (up_high (g j))))

/-- If the first row is exact and has a sum of moduli below one, then the errors don't add up. -/
theorem isShort_twinDot {x y : ℕ → ℝ} (hf : AreShorts f (2 * n) x 0) (hg : AreShorts g c y 1)
    (hn : c ≤ 2 * n ∧ n ≤ 32) (zero : ∀ j ≥ c, x j = 0) (small : ∑ j ∈ range 64, |x j| ≤ 0.995) :
    IsShort (twinDot n f g) (∑ j ∈ range 64, x j * y j) 1.5 := by
  have bound {r : ℕ → ℝ} {B} (h : ∀ j < c, |r j| ≤ B) (hB : 0 ≤ B) :
      |∑ j ∈ range 64, x j * r j| ≤ 0.995 * B := by
    grw [← small, sum_mul, abs_sum_le_sum_abs]
    --> ⊢ ∑ i ∈ range 64, |x i * r i| ≤ ∑ i ∈ range 64, |x i| * B
    refine sum_le_sum fun j _ => (j.lt_or_ge c).elim (fun hj => ?_) fun hj => by simp [zero j hj]
    --> j : ℕ;  x✝ : j ∈ range 64;  hj : j < c  ⊢ |x j * r j| ≤ |x j| * B
    grw [abs_mul, h j hj]
  have total := IsFixed.value (n := 2 * n) fun j hj =>
    (isFixed_longMul (@shortAt_le j f) (@shortAt_le j g)).congr
      (congrArg (· * _) (a₂ := x j) (by simpa [sub_eq_zero] using hf j hj))
  --> total : |up_fix_value (2 * n) (∑ i ∈ range (2 * n), longMul (shortAt f i) (shortAt g i)) - ∑ i ∈ range (2 * n), x i * shortValue (shortAt g i)| ≤ ↑(2 * n) * 1 / 2 ^ 51
  rw [sum_range_pairs, sum_subset (M := ℝ) (range_mono (b := 64) (by omega)) (by grind)] at total
  --> total : |up_fix_value (2 * n) (∑ q ∈ range n, (longMul (shortAt f (2 * q)) (shortAt g (2 * q)) + longMul (shortAt f (2 * q + 1)) (shortAt g (2 * q + 1)))) - ∑ x_1 ∈ range 64, x x_1 * shortValue (shortAt g x_1)| ≤ ↑(2 * n) * 1 / 2 ^ 51
  simp only [shortAt_two_mul] at total
  --> total : |up_fix_value (2 * n) (∑ x ∈ range n, (longMul (up_low (f x)) (up_low (g x)) + longMul (up_high (f x)) (up_high (g x)))) - …| ≤ ↑(2 * n) * 1 / 2 ^ 51
  obtain ⟨lt, close⟩ := isShort_total (c := 1) (δ := 0.505) total (by rw [Nat.cast_one, one_mul])
    ((bound (fun _ _ => abs_shortValue_le shortAt_le) zero_le_one).trans (by norm_num))
    ⟨by grw [hn.2]; norm_num, by norm_num⟩
  --> lt : up_short_total 1 (2 * n) (∑ x ∈ range n, (longMul (up_low (f x)) (up_low (g x)) + longMul (up_high (f x)) (up_high (g x)))) < 2 ^ 32
  --> close : |shortValue (up_short_total 1 (2 * n) (∑ x ∈ range n, (longMul (up_low (f x)) (up_low (g x)) + longMul (up_high (f x)) (up_high (g x))))) - ∑ j ∈ range 64, x j * shortValue (shortAt g j)| ≤ 0.505 / 2 ^ 31
  refine ⟨lt, le_of_eq_of_le (by simp [twinDot, mul_sub])
    ((norm_add_le_of_le (E := ℝ) close (bound hg (by simp))).trans (by norm_num))⟩

end Jellium.TwoSided

end Jellium.Upper.TwoSided.Overlaps.Shorts

section Jellium.Upper.TwoSided.Overlaps.Lanes

/-!
# Two lanes in a word

The innermost loops keep the real and imaginary parts of a number in two fields of a word, so that
one lookup and one addition serve both. Their rounding errors are bounded in advance. In a sum, the
lower lane runs over into the upper one, but that cancels if the total is known to be in range.

A lane `a` has 29 bits and stands for `(a - 2²⁸) / 2²³`, so the numbers must have moduli below 32.
The result is `inLanes_row`.
-/

open Finset Numerics
open scoped Shortcuts

namespace Jellium.TwoSided

variable {a b k o n s t v w : ℕ} {y y' ε δ : ℝ} {z z' : ℂ}

/-- The lanes of `w`, which may overlap and have `k` offsets, stand for `z` within `ε`. -/
def IsSummand (k : ℕ) (z : ℂ) (w : ℕ) (ε : ℝ) : Prop :=
  ∃ a b, w = a + 0x20000000 * b ∧ ‖z - gridPoint a b (k * 0x10000000)‖ ≤ ε

/-- The lanes of `w` are in range, and stand for `z` within `ε`. -/
def InLanes (z : ℂ) (w : ℕ) (ε : ℝ) : Prop :=
  ∃ a b, w = a + 0x20000000 * b ∧
    ‖z - gridPoint a b 0x10000000‖ ≤ ε ∧ ‖gridPoint a b 0x10000000‖ < 32

theorem digits_of_norm_lt (h : ‖gridPoint a b o‖ < 32) :
    (o < a + 2 ^ 28 ∧ a < o + 2 ^ 28) ∧ o < b + 2 ^ 28 ∧ b < o + 2 ^ 28 := by
  have p := abs_lt.1 ((Complex.abs_re_le_norm _).trans_lt h)
  --> p : -32 < (gridPoint a b o).re ∧ (gridPoint a b o).re < 32
  have q := abs_lt.1 ((Complex.abs_im_le_norm _).trans_lt h)
  --> q : -32 < (gridPoint a b o).im ∧ (gridPoint a b o).im < 32
  simp only [gridPoint] at p q
  --> p : -32 < (↑a - ↑o) / 2 ^ 23 ∧ (↑a - ↑o) / 2 ^ 23 < 32
  --> q : -32 < (↑b - ↑o) / 2 ^ 23 ∧ (↑b - ↑o) / 2 ^ 23 < 32
  rify
  --> ⊢ (↑o < ↑a + 2 ^ 28 ∧ ↑a < ↑o + 2 ^ 28) ∧ ↑o < ↑b + 2 ^ 28 ∧ ↑b < ↑o + 2 ^ 28
  and_intros <;> linarith

/-- Lanes that are in range can be separated. -/
theorem up_lanes_eq (h : ‖gridPoint a b 0x10000000‖ < 32) :
    up_lanes_re (a + 0x20000000 * b) = a ∧ up_lanes_im (a + 0x20000000 * b) = b := by
  have := digits_of_norm_lt h
  --> this : (268435456 < a + 2 ^ 28 ∧ a < 268435456 + 2 ^ 28) ∧ 268435456 < b + 2 ^ 28 ∧ b < 268435456 + 2 ^ 28
  unfold up_lanes_re up_lanes_im
  --> ⊢ (a + 536870912 * b) % 536870912 = a ∧ (a + 536870912 * b) / 536870912 % 536870912 = b
  omega

/-- If each lane is the nearest integer for `z'`, then the word stands for any nearby `z`. -/
theorem isSummand_of_nearest (ha : |z'.re * 2 ^ 23 + k * 2 ^ 28 - a| ≤ 1 / 2)
    (hb : |z'.im * 2 ^ 23 + k * 2 ^ 28 - b| ≤ 1 / 2) (h : ‖z - z'‖ + 0.75 / 2 ^ 23 ≤ ε) :
    IsSummand k z (a + 0x20000000 * b) ε := by
  refine ⟨a, b, rfl,
      (norm_sub_le_norm_sub_add_norm_sub z z' _).trans (le_trans
        (add_le_add le_rfl ((norm_sub_nearest_le ?_ ?_).trans (by norm_num [ulps₂]))) h)⟩ <;>
    rwa [Nat.cast_mul, show ((0x10000000 : ℕ) : ℝ) = 2 ^ 28 by norm_num]

/-- A sum is right if its total is in range, whatever its partial sums are. -/
theorem inLanes_total {w : ℕ → ℕ} {z : ℕ → ℂ} {ε : ℕ → ℝ}
    (h : ∀ i ∈ range n, IsSummand k (z i) (w i) (ε i)) (hε : ∑ i ∈ range n, ε i ≤ δ)
    (hz : ‖∑ i ∈ range n, z i‖ + δ < 32) :
    InLanes (∑ i ∈ range n, z i) (up_lanes_total (k * n) (∑ i ∈ range n, w i)) δ := by
  choose! a b e le using h
  --> a b : ℕ → ℕ;  e : ∀ i ∈ range n, w i = a i + 536870912 * b i
  --> le : ∀ i ∈ range n, ‖z i - gridPoint (a i) (b i) (k * 268435456)‖ ≤ ε i
  replace le := (norm_sum_le_of_le _ le).trans hε
  --> le : ‖∑ b_1 ∈ range n, (z b_1 - gridPoint (a b_1) (b b_1) (k * 268435456))‖ ≤ δ
  rw [sum_sub_distrib, show ∑ i ∈ range n, gridPoint (a i) (b i) (k * 0x10000000) =
      gridPoint (∑ i ∈ range n, a i) (∑ i ∈ range n, b i) (k * n * 0x10000000) by
    simp [gridPoint, Complex.ext_iff, ← sum_div, ← mul_assoc, mul_comm k n]] at le
  --> le : ‖∑ x ∈ range n, z x - gridPoint (∑ i ∈ range n, a i) (∑ i ∈ range n, b i) (k * n * 268435456)‖ ≤ δ
  rw [sum_congr rfl e, sum_add_distrib, ← mul_sum, up_lanes_total]
  --> ⊢ InLanes (∑ i ∈ range n, z i) (∑ x ∈ range n, a x + 536870912 * ∑ i ∈ range n, b i + 144115188344291328 - k * n * 144115188344291328) δ
  generalize ∑ i ∈ range n, a i = A, ∑ i ∈ range n, b i = B at le
  --> A B : ℕ;  le : ‖∑ x ∈ range n, z x - gridPoint A B (k * n * 268435456)‖ ≤ δ
  --> ⊢ InLanes (∑ i ∈ range n, z i) (A + 536870912 * B + 144115188344291328 - k * n * 144115188344291328) δ
  have lt := (norm_le_insert ..).trans_lt ((add_le_add le_rfl le).trans_lt hz)
  --> lt : ‖gridPoint A B (k * n * 268435456)‖ < 32
  have := digits_of_norm_lt lt
  --> this : (k * n * 268435456 < A + 2 ^ 28 ∧ A < k * n * 268435456 + 2 ^ 28) ∧ k * n * 268435456 < B + 2 ^ 28 ∧ B < k * n * 268435456 + 2 ^ 28
  refine ⟨A + 0x10000000 - k * n * 0x10000000, B + 0x10000000 - k * n * 0x10000000, by omega, ?_⟩
  --> ⊢ ‖∑ i ∈ range n, z i - gridPoint (A + 268435456 - k * n * 268435456) (B + 268435456 - k * n * 268435456) 268435456‖ ≤ δ ∧ ‖gridPoint (A + 268435456 - k * n * 268435456) (B + 268435456 - k * n * 268435456) 268435456‖ < 32
  rw [gridPoint, Nat.cast_sub (by omega), Nat.cast_sub (by omega)]
  --> ⊢ ‖∑ i ∈ range n, z i - { re := (↑(A + 268435456) - ↑(k * n * 268435456) - ↑268435456) / 2 ^ 23, im := (↑(B + 268435456) - ↑(k * n * 268435456) - ↑268435456) / 2 ^ 23 }‖ ≤ δ ∧ ‖{ re := (↑(A + 268435456) - ↑(k * n * 268435456) - ↑268435456) / 2 ^ 23, im := (↑(B + 268435456) - ↑(k * n * 268435456) - ↑268435456) / 2 ^ 23 }‖ < 32
  simp only [Nat.cast_add, add_sub_right_comm, gridPoint] at le lt ⊢
  --> le : ‖∑ x ∈ range n, z x - { re := (↑A - ↑(k * n * 268435456)) / 2 ^ 23, im := (↑B - ↑(k * n * 268435456)) / 2 ^ 23 }‖ ≤ δ
  --> lt : ‖{ re := (↑A - ↑(k * n * 268435456)) / 2 ^ 23, im := (↑B - ↑(k * n * 268435456)) / 2 ^ 23 }‖ < 32
  --> ⊢ ‖∑ i ∈ range n, z i - { re := (↑A - ↑(k * n * 268435456) - ↑268435456 + ↑268435456) / 2 ^ 23, im := (↑B - ↑(k * n * 268435456) - ↑268435456 + ↑268435456) / 2 ^ 23 }‖ ≤ δ ∧ ‖{ re := (↑A - ↑(k * n * 268435456) - ↑268435456 + ↑268435456) / 2 ^ 23, im := (↑B - ↑(k * n * 268435456) - ↑268435456 + ↑268435456) / 2 ^ 23 }‖ < 32
  simpa only [sub_add_cancel] using And.intro le lt

theorem InLanes.widen (h : InLanes z w ε) (e : ‖z' - z‖ + ε ≤ δ) : InLanes z' w δ :=
  have ⟨a, b, eq, le, lt⟩ := h
  ⟨a, b, eq, (norm_sub_le_norm_sub_add_norm_sub _ z _).trans (by linarith), lt⟩

theorem gridPoint_self : gridPoint o o o = 0 := by simp [gridPoint, Complex.ext_iff]

/-- The error of a product with a short. -/
theorem norm_mul_sub_short_le {B : ℝ} (h : ‖z - z'‖ ≤ ε) (hz : ‖z'‖ ≤ B)
    (hs : |shortValue s - y| ≤ 1 / 2 ^ 31) :
    ‖z * y - z' * shortValue s‖ ≤ ε * |y| + B * (1 / 2 ^ 31) :=
  le_of_eq_of_le (congrArg _ (by push_cast; /-> ⊢ z * ↑y - z' * ↑(shortValue s) = (z - z') * ↑y - z' * (↑(shortValue s) - ↑y) -/ ring))
    (norm_sub_le_of_le (norm_mul_le_of_le h (Complex.norm_real y).le)
      (norm_mul_le_of_le hz ((Complex.norm_real _).trans_le hs)))

/-! ### From twins to lanes -/

/-- The complex number in a twin. -/
noncomputable def twinValue (t : ℕ) : ℂ := ⟨shortValue (up_low t), shortValue (up_high t)⟩

/-- Two shorts make a complex number. -/
theorem norm_sub_twinValue_le (ha : IsShort a y ε) (hb : IsShort b y' ε) (e : z = y + y' * .I) :
    ‖z - twinValue (up_twin a b)‖ ≤ 1.5 * (ε / 2 ^ 31) := by
  rw [norm_sub_rev, twinValue, up_low_twin ha.1, up_high_twin ha.1 hb.1, e,
    ← Complex.mk_eq_add_mul_I]
  --> ⊢ ‖{ re := shortValue a, im := shortValue b } - { re := y, im := y' }‖ ≤ 1.5 * (ε / 2 ^ 31)
  exact norm_le_of_parts ha.2 hb.2

/-- The number in a twin times `64 iⁿ` and the short `s`. -/
noncomputable def twinLanes (n s t : ℕ) : ℕ :=
  let lane (a : ℕ) := (a * s / 0x80000000 + 0x100000002 - (a + s)) / 4
  lane (if n = 0 then up_low t else 0x100000000 - up_high t) +
    0x20000000 * lane (if n = 0 then up_high t else up_low t)

/-- The product of a twin and a short. -/
theorem isSummand_twinLanes (hn : n < 2) (hs : IsShort s y 1) (h : ‖z - twinValue t‖ ≤ ε)
    (hz : ‖z‖ + ε ≤ 1) (hδ : 64 * ε * |y| + 1 / 2 ^ 23 ≤ δ) :
    IsSummand 2 (64 * Complex.I ^ n * (z * y)) (twinLanes n s t) δ := by
  have lane {a x} (ha : a ≤ 2 ^ 32) (e : x = 64 * (shortValue a * shortValue s)) :
      |x * 2 ^ 23 + (2 : ℕ) * 2 ^ 28 - ((a * s / 0x80000000 + 0x100000002 - (a + s)) / 4 : ℕ)| ≤
        1 / 2 := by
    have := short_mul_bounds ha hs.1.le
    --> this : 2 ^ 32 * (a + s) ≤ a * s + 2 ^ 64 ∧ a * s ≤ 2 ^ 31 * (a + s)
    rw [show (_ - (a + s)) / 4 = (a * s + 0x8000000100000000 - 2 ^ 31 * (a + s)) / 2 ^ 33 by omega]
    --> ⊢ |x * 2 ^ 23 + ↑2 * 2 ^ 28 - ↑((a * s + 9223372041149743104 - 2 ^ 31 * (a + s)) / 2 ^ 33)| ≤ 1 / 2
    refine abs_sub_natDiv_le_half _ _ ?_
    --> ⊢ x * 2 ^ 23 + ↑2 * 2 ^ 28 = ↑(a * s + 9223372041149743104 - 2 ^ 31 * (a + s)) / ↑(2 ^ 33) - 1 / 2
    rw [Nat.cast_sub (by omega)]
    --> ⊢ x * 2 ^ 23 + ↑2 * 2 ^ 28 = (↑(a * s + 9223372041149743104) - ↑(2 ^ 31 * (a + s))) / ↑(2 ^ 33) - 1 / 2
    push_cast [e, shortValue]
    --> ⊢ 64 * ((↑a / 2 ^ 31 - 1) * (↑s / 2 ^ 31 - 1)) * 2 ^ 23 + 2 * 2 ^ 28 = (↑a * ↑s + 9223372041149743104 - 2147483648 * (↑a + ↑s)) / 8589934592 - 1 / 2
    ring
  have neg : shortValue (0x100000000 - up_high t) = -shortValue (up_high t) := by
    rw [shortValue, shortValue, Nat.cast_sub (by exact up_high_lt.le)]; /-> ⊢ (↑4294967296 - ↑(up_high t)) / 2 ^ 31 - 1 = -(↑(up_high t) / 2 ^ 31 - 1) -/ ring
  have := And.intro (@up_low_lt t) (@up_high_lt t)
  --> this : up_low t < 2 ^ 32 ∧ up_high t < 2 ^ 32
  refine isSummand_of_nearest (z' := 64 * Complex.I ^ n * (twinValue t * shortValue s))
    (lane (by split <;> omega) ?_) (lane (by split <;> omega) ?_) ?_
  --> ⊢ (64 * Complex.I ^ n * (twinValue t * ↑(shortValue s))).re = 64 * (shortValue (if n = 0 then up_low t else 4294967296 - up_high t) * shortValue s)
  iterate 2 interval_cases n <;> simp [twinValue, neg]
  --> ⊢ ‖64 * Complex.I ^ n * (z * ↑y) - 64 * Complex.I ^ n * (twinValue t * ↑(shortValue s))‖ + 0.75 / 2 ^ 23 ≤ δ
  grw [← mul_sub, norm_mul,
    norm_mul_sub_short_le (B := 1) h (by grw [norm_le_insert z, h, hz]) hs.2,
    show ‖64 * Complex.I ^ n‖ = 64 by simp]
  --> ⊢ 64 * (ε * |y| + 1 * (1 / 2 ^ 31)) + 0.75 / 2 ^ 23 ≤ δ
  linarith

/-! ### Real combinations of lanes -/

/-- The combination of `v` and `w`, with the factors in the twin `t`. -/
noncomputable def lanesDot (v w t : ℕ) : ℕ :=
  let lane (a b : ℕ) := (a * up_low t + b * up_high t +
    (0x2000000040000000 - 0x10000000 * (up_low t + up_high t))) / 0x80000000
  lane (up_lanes_re v) (up_lanes_re w) + 0x20000000 * lane (up_lanes_im v) (up_lanes_im w) - (v + w)

/-- Two products, with a single rounding. The offsets keep both lanes positive. -/
theorem InLanes.dot (h : InLanes z v ε) (h' : InLanes z' w δ)
    (hy : |shortValue (up_low t) - y| ≤ 1 / 2 ^ 31)
    (hy' : |shortValue (up_high t) - y'| ≤ 1 / 2 ^ 31) :
    IsSummand 2 (z * y + z' * y') (lanesDot v w t) (ε * |y| + δ * |y'| + 1 / 2 ^ 23) := by
  obtain ⟨⟨a, b, rfl, le, lt⟩, a', b', rfl, le', lt'⟩ := And.intro h h'
  --> a b : ℕ;  h : InLanes z (a + 536870912 * b) ε;  le : ‖z - gridPoint a b 268435456‖ ≤ ε
  --> lt : ‖gridPoint a b 268435456‖ < 32;  a' b' : ℕ;  h' : InLanes z' (a' + 536870912 * b') δ
  --> le' : ‖z' - gridPoint a' b' 268435456‖ ≤ δ;  lt' : ‖gridPoint a' b' 268435456‖ < 32
  --> ⊢ IsSummand 2 (z * ↑y + z' * ↑y') (lanesDot (a + 536870912 * b) (a' + 536870912 * b') t) (ε * |y| + δ * |y'| + 1 / 2 ^ 23)
  have near := norm_add_le_of_le (norm_mul_sub_short_le le lt.le hy)
    (norm_mul_sub_short_le le' lt'.le hy')
  --> near : ‖z * ↑y - gridPoint a b 268435456 * ↑(shortValue (up_low t)) + (z' * ↑y' - gridPoint a' b' 268435456 * ↑(shortValue (up_high t)))‖ ≤ ε * |y| + 32 * (1 / 2 ^ 31) + (δ * |y'| + 32 * (1 / 2 ^ 31))
  obtain ⟨hc, hd⟩ := And.intro (@up_low_lt t).le (@up_high_lt t).le
  --> hc : up_low t ≤ 2 ^ 32;  hd : up_high t ≤ 2 ^ 32
  simp only [lanesDot, up_lanes_eq lt, up_lanes_eq lt']
  --> ⊢ IsSummand 2 (z * ↑y + z' * ↑y') ((a * up_low t + a' * up_high t + (2305843010287435776 - 268435456 * (up_low t + up_high t))) / 2147483648 + 536870912 * ((b * up_low t + b' * up_high t + (2305843010287435776 - 268435456 * (up_low t + up_high t))) / 2147483648) - (a + 536870912 * b + (a' + 536870912 * b'))) (ε * |y| + δ * |y'| + 1 / 2 ^ 23)
  generalize up_low t = c, up_high t = d at near hc hd
  -- The numerator of each lane is exact, so only the division rounds.
  --> c d : ℕ
  --> near : ‖z * ↑y - gridPoint a b 268435456 * ↑(shortValue c) + (z' * ↑y' - gridPoint a' b' 268435456 * ↑(shortValue d))‖ ≤ …
  --> hc : c ≤ 2 ^ 32;  hd : d ≤ 2 ^ 32
  --> ⊢ IsSummand 2 (z * ↑y + z' * ↑y') ((a * c + a' * d + (2305843010287435776 - 268435456 * (c + d))) / 2147483648 + 536870912 * ((b * c + b' * d + (2305843010287435776 - 268435456 * (c + d))) / 2147483648) - …) (ε * |y| + δ * |y'| + 1 / 2 ^ 23)
  have lane {a b : ℕ} (ha : a < 0x20000000) (hb : b < 0x20000000) :
      ∃ n, a * c + b * d + (0x2000000040000000 - 0x10000000 * (c + d)) = n + (a + b) * 0x80000000 ∧
        (n : ℝ) = (a - 2 ^ 28) * (c - 2 ^ 31) + (b - 2 ^ 28) * (d - 2 ^ 31) + 2 ^ 60 + 2 ^ 30 := by
    have := And.intro (mul_add_mul_le_mul_add_mul ha.le hc) (mul_add_mul_le_mul_add_mul hb.le hd)
    --> this : a * 2 ^ 32 + 536870912 * c ≤ a * c + 536870912 * 2 ^ 32 ∧ b * 2 ^ 32 + 536870912 * d ≤ b * d + 536870912 * 2 ^ 32
    refine ⟨a * c + b * d + 0x2000000040000000 - 0x10000000 * (c + d + 8 * (a + b)), by omega, ?_⟩
    --> ⊢ ↑(a * c + b * d + 2305843010287435776 - 268435456 * (c + d + 8 * (a + b))) = …
    rw [Nat.cast_sub (by omega)]
    --> ⊢ ↑(a * c + b * d + 2305843010287435776) - ↑(268435456 * (c + d + 8 * (a + b))) = …
    push_cast
    --> ⊢ ↑a * ↑c + ↑b * ↑d + 2305843010287435776 - 268435456 * (↑c + ↑d + 8 * (↑a + ↑b)) = …
    ring
  obtain ⟨m, p, re⟩ := lane (digits_of_norm_lt lt).1.2 (digits_of_norm_lt lt').1.2
  --> m : ℕ;  p : a * c + a' * d + (2305843010287435776 - 268435456 * (c + d)) = m + (a + a') * 2147483648
  --> re : ↑m = (↑a - 2 ^ 28) * (↑c - 2 ^ 31) + (↑a' - 2 ^ 28) * (↑d - 2 ^ 31) + 2 ^ 60 + 2 ^ 30
  obtain ⟨n, q, im⟩ := lane (digits_of_norm_lt lt).2.2 (digits_of_norm_lt lt').2.2
  --> n : ℕ;  q : b * c + b' * d + (2305843010287435776 - 268435456 * (c + d)) = n + (b + b') * 2147483648
  --> im : ↑n = (↑b - 2 ^ 28) * (↑c - 2 ^ 31) + (↑b' - 2 ^ 28) * (↑d - 2 ^ 31) + 2 ^ 60 + 2 ^ 30
  rw [p, q, Nat.sub_eq_of_eq_add (c := m / 0x80000000 + 0x20000000 * (n / 0x80000000))
    (by clear * -; /-> ⊢ (m + (a + a') * 2147483648) / 2147483648 + 536870912 * ((n + (b + b') * 2147483648) / 2147483648) = m / 2147483648 + 536870912 * (n / 2147483648) + … -/ omega)]
  --> ⊢ IsSummand 2 (z * ↑y + z' * ↑y') (m / 2147483648 + 536870912 * (n / 2147483648)) (ε * |y| + δ * |y'| + 1 / 2 ^ 23)
  rw [sub_add_sub_comm] at near
  --> near : ‖z * ↑y + z' * ↑y' - (… + …)‖ ≤ …
  refine isSummand_of_nearest (abs_sub_natDiv_le_half _ _ ?_) (abs_sub_natDiv_le_half _ _ ?_)
      ((add_le_add near le_rfl).trans_eq (by ring)) <;>
    simp only [Complex.add_re, Complex.add_im, Complex.re_mul_ofReal, Complex.im_mul_ofReal, re, im,
      gridPoint, shortValue] <;> ring

/-- The combination of `n` words from number `u` on, with the factors in the row `f`. -/
noncomputable def lanesRow (n u : ℕ) (w f : ℕ → ℕ) : ℕ :=
  up_lanes_total (2 * ((n + 1) / 2)) (∑ j ∈ range ((n + 1) / 2),
    lanesDot (w (u + 2 * j)) (if 2 * j + 1 < n then w (u + 2 * j + 1) else 0x200000010000000) (f j))

/-- The error of a linear combination of complex words. -/
theorem inLanes_row {u : ℕ} {w f : ℕ → ℕ} {z : ℕ → ℂ} {y ε : ℕ → ℝ}
    (hw : ∀ j < n, InLanes (z j) (w (u + j)) (ε j)) (hf : AreShorts f n y 1)
    (e : z' = ∑ j ∈ range n, z j * y j)
    (hε : ∑ j ∈ range n, ε j * |y j| + ((n + 1) / 2 : ℕ) / 2 ^ 23 ≤ δ) (hz : ‖z'‖ + δ < 32) :
    InLanes z' (lanesRow n u w f) δ := by
  -- The terms go in pairs, so we pad an odd row with a zero.
  have pad {M : Type} [AddCommMonoid M] (F : ℕ → M) :
      ∑ j ∈ range n, F j = ∑ j ∈ range (2 * ((n + 1) / 2)), if j < n then F j else 0 := by
    rw [← sum_filter]; congr 1; /-> ⊢ range n = {a ∈ range (2 * ((n + 1) / 2)) | a < n} -/ grind
  rw [pad, sum_range_pairs] at e hε
  --> e : z' = ∑ q ∈ range ((n + 1) / 2), ((if 2 * q < n then z (2 * q) * ↑(y (2 * q)) else 0) + if 2 * q + 1 < n then z (2 * q + 1) * ↑(y (2 * q + 1)) else 0)
  --> hε : ∑ q ∈ range ((n + 1) / 2), ((if 2 * q < n then ε (2 * q) * |y (2 * q)| else 0) + if 2 * q + 1 < n then ε (2 * q + 1) * |y (2 * q + 1)| else 0) + ↑((n + 1) / 2) / 2 ^ 23 ≤ δ
  rw [← mul_one_div, ← nsmul_eq_mul, ← card_range ((n + 1) / 2), ← sum_const, card_range,
    ← sum_add_distrib] at hε
  --> hε : ∑ x ∈ range ((n + 1) / 2), (((if 2 * x < n then ε (2 * x) * |y (2 * x)| else 0) + if 2 * x + 1 < n then ε (2 * x + 1) * |y (2 * x + 1)| else 0) + 1 / 2 ^ 23) ≤ δ
  subst e
  --> hz : ‖∑ q ∈ range ((n + 1) / 2), ((if 2 * q < n then z (2 * q) * ↑(y (2 * q)) else 0) + if 2 * q + 1 < n then z (2 * q + 1) * ↑(y (2 * q + 1)) else 0)‖ + δ < 32
  --> ⊢ InLanes (∑ q ∈ range ((n + 1) / 2), ((if 2 * q < n then z (2 * q) * ↑(y (2 * q)) else 0) + if 2 * q + 1 < n then z (2 * q + 1) * ↑(y (2 * q + 1)) else 0)) (lanesRow n u w f) δ
  refine inLanes_total (fun j hj => ?_) hε hz
  --> j : ℕ;  hj : j ∈ range ((n + 1) / 2)
  --> ⊢ IsSummand 2 ((if 2 * j < n then z (2 * j) * ↑(y (2 * j)) else 0) + if 2 * j + 1 < n then z (2 * j + 1) * ↑(y (2 * j + 1)) else 0) (lanesDot (w (u + 2 * j)) (if 2 * j + 1 < n then w (u + 2 * j + 1) else 144115188344291328) (f j)) (((if 2 * j < n then ε (2 * j) * |y (2 * j)| else 0) + if 2 * j + 1 < n then ε (2 * j + 1) * |y (2 * j + 1)| else 0) + 1 / 2 ^ 23)
  have lt : 2 * j < n := by grind
  have low := shortAt_two_mul.1 ▸ hf _ lt
  --> low : |shortValue (up_low (f j)) - y (2 * j)| ≤ 1 / 2 ^ 31
  split_ifs with h
  --> h : 2 * j + 1 < n
  --> ⊢ IsSummand 2 (z (2 * j) * ↑(y (2 * j)) + z (2 * j + 1) * ↑(y (2 * j + 1))) (lanesDot (w (u + 2 * j)) (w (u + 2 * j + 1)) (f j)) (ε (2 * j) * |y (2 * j)| + ε (2 * j + 1) * |y (2 * j + 1)| + 1 / 2 ^ 23)
  · exact (hw _ lt).dot (hw _ h) low (shortAt_two_mul.2 ▸ hf _ h)
  --> h : ¬2 * j + 1 < n
  --> ⊢ IsSummand 2 (z (2 * j) * ↑(y (2 * j)) + 0) (lanesDot (w (u + 2 * j)) 144115188344291328 (f j)) (ε (2 * j) * |y (2 * j)| + 0 + 1 / 2 ^ 23)
  · simpa using (hw _ lt).dot (z' := 0) (δ := 0) (y' := shortValue (up_high (f j)))
      ⟨0x10000000, 0x10000000, rfl, by simp [gridPoint_self]⟩ low (by simp)

/-- The product of a complex word and a short. -/
theorem InLanes.scale (h : InLanes z w ε) (hs : IsShort s y 1) (hy : |y| ≤ 1)
    (hz : ‖z‖ + ε ≤ 31.5) :
    InLanes (z * y) (up_lanes_total 2 (lanesDot w 0x200000010000000 s)) (ε * |y| + 1 / 2 ^ 23) := by
  have := inLanes_row (n := 1) (u := 0) (w := fun _ => w) (f := fun _ => s)
    (z' := z * y) (δ := ε * |y| + 1 / 2 ^ 23) (y := fun _ => y) (fun _ _ => h)
    (by simpa [AreShorts, shortAt, show up_low s = s from Nat.mod_eq_of_lt hs.1] using hs.2)
    (by simp) (by simp)
    (by rw [norm_mul, Complex.norm_real, Real.norm_eq_abs]; /-> ⊢ ‖z‖ * |y| + (ε * |y| + 1 / 2 ^ 23) < 32 -/ nlinarith [abs_nonneg y])
  --> this : InLanes (z * ↑y) (lanesRow 1 0 (fun x => w) fun x => s) (ε * |y| + 1 / 2 ^ 23)
  rwa [lanesRow, sum_range_one, ite_eq_right (by simp)] at this

end Jellium.TwoSided

end Jellium.Upper.TwoSided.Overlaps.Lanes

section Jellium.Upper.TwoSided.Overlaps.Factors

/-!
# The tables that all overlaps share

These are Gaunt's coefficients, Wigner's matrices, the cosines of the azimuths, the Bessel
functions, and the partial waves themselves.

`Angular.py` and `Waves.py` compute them.
-/

open Finset Real Jellium.Math Numerics Jellium.Dipoles
open scoped Shortcuts

namespace Jellium.TwoSided

/-- The assertions about these tables. -/
structure TableChecks : Prop where
  rules : RuleChecks
  /-- The degrees, the nodes and the table of Gaunt's coefficients fit the fields of their packed
  indices. -/
  sizes : up_side_degree 0 < 128 ∧ up_side_degree 1 < 64 ∧ up_gaunt_rule < up_rules ∧
    up_gaunt_nodes ≤ 200 ∧ up_shelf_cells 5 < 0x4000000
  /-- Without a dilation, Gaunt's coefficients are tabulated for all pairs of degrees. -/
  plain : up_side_degree 1 ≤ up_side_degree 0 ∧
    up_side_degree 0 + up_side_degree 1 ≤ min 160 up_gaunt_nodes ∧
    up_fits 4 0 1 (up_side_degree 0 + up_side_degree 1) up_gaunt_nodes = 1 ∧
    ∀ b < up_side_degree 1, up_fits 5 b ((up_side_degree 0 - b) * (b + 1)) 1 (b + 1) = 1
  /-- The weighted polar factors fit in words. -/
  samples : ∀ m < up_side_degree 1, ∀ l < up_side_degree 0, ∀ i < up_gaunt_nodes,
    |up_gaunt_sample m l i| ≤ 1
  /-- No polar factor vanishes on the circle that gives Wigner's matrices. -/
  circle : ∀ l < 128, ∀ m < 64, 0 < |up_circle_height l m|
  /-- The unit of each degree of a shape is positive, and at most the shape's norm. -/
  peaks : ∀ q < up_shelf_length 3, ∀ l < up_box 3 q 1,
    0 < up_shape_peak (128 * q + l) ∧ up_shape_peak (128 * q + l) ≤ 0x800000
  /-- The coefficients of Rayleigh's series, divided by 4, fit in shorts. -/
  small : ∀ p < up_shelf_cells 2,
    (2 * min (up_at_row (up_address 2 p)) 160 + 1 : ℕ) * |up_fix_value 1 (up_bessel_word p)| ≤ 3.99
  /-- The rows of Bessel functions consist of whole twins. Their arguments are in range, and the
  last of each chunk is the largest, within `1e-9`. -/
  arguments : ∀ k < up_shelf_length 2, up_box 2 k 2 % 2 + up_row 2 k 0 0 % 2 = 0 ∧
    ∀ j < up_box 2 k 2, 0 < up_argument k j ∧
      up_argument k j ≤ 2048 ∧ up_argument k j ≤ up_argument k (8 * (j / 8) + 7) + 1e-9

variable {a b c d i j k l m n q t u w L M N : ℕ} {x y ε δ : ℝ}

/-- A scaled sum of words is a word. -/
theorem isFixed_of_total (h : |up_fix_value n w - x| ≤ ε) (e : c * x = y) (hy : |y| ≤ 1)
    (hδ : c * ε ≤ δ / 2 ^ 51) : IsFixed (up_fix_total c n w) y δ := by
  obtain ⟨le, close⟩ := Sea.IsTotal.clamp h c (e ▸ hy)
  --> le : up_fix_total c n w ≤ 2 ^ 52;  close : Sea.IsTotal 1 (up_fix_total c n w) (↑c * x) (↑c * ε)
  rw [Sea.IsTotal, up_fix_value, Nat.cast_one, abs_le] at close
  --> close : -(↑c * ε) ≤ ↑(up_fix_total c n w) / 2251799813685248 - 1 - ↑c * x ∧ ↑(up_fix_total c n w) / 2251799813685248 - 1 - ↑c * x ≤ ↑c * ε
  exact ⟨le, hy, abs_le.2 (by constructor <;> linarith)⟩

theorem abs_dilation_le (h : i ≤ a) : |up_dilation a i| ≤ 1 := by
  rw [up_dilation, abs_of_pos (by positivity), div_le_one (by positivity)]
  --> ⊢ ↑i + 1 / 2 ≤ ↑a + 1 / 2
  gcongr

/-! ### Angles -/

/-- The table of Gaunt's coefficients. -/
theorem TableChecks.isFixed_gaunt (H : TableChecks) (h₄ : up_fits 4 a (a + 1) N up_gaunt_nodes = 1)
    (h₅ : up_fits 5 (64 * a + b) ((L - b) * (b + 1)) (a + 1) n = 1)
    (low : min t u = b) (gap : max t u - min t u = d)
    (h : i ≤ a ∧ j < n ∧ m ≤ b ∧ b + d < L ∧ d + 2 * j < N ∧ L ≤ up_side_degree 0 ∧
      b < up_side_degree 1 ∧ b + d + j < up_gaunt_nodes) :
    up_gaunt_row a i t u m + j < 2 ^ 26 ∧
    IsFixed (up_gaunt_word (up_gaunt_row a i t u m + j))
      ((-1) ^ ((d + 2 * j) / 2) * Math.gaunt (up_dilation a i) t u m (d + 2 * j)) 2801 := by
  -- By symmetry, the table holds only sorted pairs of degrees.
  have sorted (ρ L) : Math.gaunt ρ t u m L = Math.gaunt ρ b (b + d) m L := by
    obtain h | h := t.le_total u <;> simp [← low, ← gap, h, gaunt_comm]
  rw [up_gaunt_row, gap, low, sorted]
  --> ⊢ up_row 5 (64 * a + b) (d * (b + 1) + m) i + j < 2 ^ 26 ∧ IsFixed (up_gaunt_word (up_row 5 (64 * a + b) (d * (b + 1) + m) i + j)) ((-1) ^ ((d + 2 * j) / 2) * Math.gaunt (up_dilation a i) b (b + d) m (d + 2 * j)) 2801
  clear low gap sorted
  obtain ⟨⟨hi, hj, hm, hd, hN, h⟩, _, _, hq, few, _⟩ := And.intro h H.sizes
  --> hi : i ≤ a;  hj : j < n;  hm : m ≤ b;  hd : b + d < L;  hN : d + 2 * j < N
  --> h : L ≤ up_side_degree 0 ∧ b < up_side_degree 1 ∧ b + d + j < up_gaunt_nodes
  --> left✝¹ : up_side_degree 0 < 128;  left✝ : up_side_degree 1 < 64;  hq : up_gaunt_rule < up_rules
  --> few : up_gaunt_nodes ≤ 200;  right✝ : up_shelf_cells 5 < 67108864
  have ⟨lt, e⟩ := up_address_row h₅
    (mul_add_lt_mul (Nat.lt_sub_iff_add_lt'.2 hd) (Nat.lt_succ_of_le hm)) (Nat.lt_succ_of_le hi) hj
  --> lt : up_row 5 (64 * a + b) (d * (b + 1) + m) i + j < up_shelf_cells 5
  --> e : IsAddress (up_address 5 (up_row 5 (64 * a + b) (d * (b + 1) + m) i + j)) (64 * a + b) (d * (b + 1) + m) i j
  have ⟨rule, hρ⟩ := And.intro (H.rules.isRule hq) (abs_dilation_le hi)
  -- An entry is a sum over the nodes of Gauss's rule, which errs by rounding and by the rule
  -- itself.
  --> rule : IsRule (up_rule_size up_gaunt_rule) (2 * up_rule_size up_gaunt_rule) (up_node up_gaunt_rule) (up_weight up_gaunt_rule) 1e-32
  --> hρ : |up_dilation a i| ≤ 1
  have sample {l k} (hl : l < L) (hk : k < up_gaunt_nodes) :
      IsFixed (up_sample_word (0x8000 * m + 256 * l + k)) (up_gaunt_sample m l k) (2 ^ 1) := by
    clear e
    rw [up_sample_word, ite_eq_left (by omega)]
    --> ⊢ IsFixed (up_fix 1 (up_gaunt_sample ((32768 * m + 256 * l + k) / 32768) ((32768 * m + 256 * l + k) / 256 % 128) ((32768 * m + 256 * l + k) % 256))) (up_gaunt_sample m l k) (2 ^ 1)
    convert isFixed_fix (k := 1) (by simp) (H.samples m (by omega) l (by omega) k hk) <;> omega
  have rounded := IsFixed.value fun k hk => (isFixed_fix (k := 2) (by simp)
    ((norm_mul_le_of_le (α := ℝ) (abs_neg_one_pow ((d + 2 * j) / 2)).le
      (abs_legendre_mul_le (L := d + 2 * j) hρ (rule.node_mem (mem_range.2 hk)))).trans
      (by simp))).mul
    ((sample (l := b) (by omega) hk).mul (sample hd hk))
  have exact := norm_mul_le_of_le (α := ℝ) (abs_neg_one_pow ((d + 2 * j) / 2)).le
    (abs_gaunt_sub_le (L := d + 2 * j) rule hρ hm (hm.trans (b.le_add_right d))
      (by rw [← up_gaunt_nodes]; /-> ⊢ d + 2 * j + (b + (b + d)) < 2 * up_gaunt_nodes -/ omega))
  simp only [up_gaunt_word, e, show (64 * a + b) % 64 = b ∧ (64 * a + b) / 64 = a by omega,
    digits_spec (Nat.lt_succ_of_le hm), hN.trans_le (flag_eq_one.1 h₄).2.2.1, ite_true]
  -- Together these errors fit the tolerance, since the rule has few nodes.
  --> ⊢ … ∧ IsFixed (up_fix_total 1 up_gaunt_nodes (∑ x ∈ range up_gaunt_nodes, up_fix_mul (up_dilated_word (up_row 4 a i (d + 2 * j) + x)) (up_fix_mul (up_sample_word (32768 * m + 256 * b + x)) (up_sample_word (32768 * m + 256 * b + 256 * d + x))))) … 2801
  refine ⟨lt.trans (by omega),
    isFixed_of_total (le_of_eq_of_le (congrArg _ ?_) (norm_sub_le_of_le (E := ℝ) rounded exact))
      (by rw [Nat.cast_one, one_mul]) (by simpa using abs_gaunt_le hρ hm (by omega)) ?_⟩
  · rw [mul_sub, sub_sub_sub_eq, ← sub_sub, mul_sum, add_sub_assoc, ← sum_sub_distrib,
      sum_eq_zero (M := ℝ) fun k hk => ?_, add_zero]
    · refine congrArg (up_fix_value _ · - _) (sum_congr rfl fun k hk => ?_)
      --> k : ℕ;  hk : k ∈ range (up_rule_size up_gaunt_rule)
      --> ⊢ up_fix_mul (up_dilated_word (up_row 4 a i (d + 2 * j) + k)) (up_fix_mul (up_sample_word (32768 * m + 256 * b + k)) (up_sample_word (32768 * m + 256 * b + 256 * d + k))) = up_fix_mul (up_fix 2 ((-1) ^ ((d + 2 * j) / 2) * legendre (d + 2 * j) (up_dilation a i * up_node up_gaunt_rule k))) (up_fix_mul (up_sample_word (32768 * m + 256 * b + k)) (up_sample_word (32768 * m + 256 * (b + d) + k)))
      simp only [up_dilated_word, up_address_row h₄ (Nat.lt_succ_of_le hi) hN (mem_range.1 hk),
        up_polar_factor_eq, legendre, mul_add, add_assoc]
    --> k : ℕ;  hk : k ∈ range (up_rule_size up_gaunt_rule)
    --> ⊢ (-1) ^ ((d + 2 * j) / 2) * (up_weight up_gaunt_rule k * (legendre (d + 2 * j) (up_dilation a i * up_node up_gaunt_rule k) * (assocLegendre b m (up_node up_gaunt_rule k) * assocLegendre (b + d) m (up_node up_gaunt_rule k)))) - (-1) ^ ((d + 2 * j) / 2) * legendre (d + 2 * j) (up_dilation a i * up_node up_gaunt_rule k) * (up_gaunt_sample m b k * up_gaunt_sample m (b + d) k) = 0
    · simp only [up_gaunt_sample, up_polar_factor_eq, up_gegenbauer_norm_eq, ← assocLegendre.eq_1]
      --> ⊢ … - … * (√(up_weight up_gaunt_rule k) * assocLegendre b m (up_node up_gaunt_rule k) * (√(up_weight up_gaunt_rule k) * assocLegendre (b + d) m (up_node up_gaunt_rule k))) = 0
      rw [mul_mul_mul_comm √_, mul_self_sqrt (rule.node k (mem_range.1 hk)).2.le]
      --> ⊢ … - … * (up_weight up_gaunt_rule k * (… * …)) = 0
      ring
  --> ⊢ ↑1 * (↑(up_rule_size up_gaunt_rule) * (2 ^ 2 + (2 ^ 1 + 2 ^ 1 + 3) + 3) / 2 ^ 51 + 1 * (↑(2 * up_rule_size up_gaunt_rule) * (2 * (↑(2 * up_rule_size up_gaunt_rule) * (2 * π)) * 1e-32))) ≤ 2801 / 2 ^ 51
  · grw [← up_gaunt_nodes, few, few, pi_le_four]
    --> ⊢ ↑1 * (↑200 * (2 ^ 2 + (2 ^ 1 + 2 ^ 1 + 3) + 3) / 2 ^ 51 + 1 * (↑(2 * 200) * (2 * (↑(2 * 200) * (2 * 4)) * 1e-32))) ≤ 2801 / 2 ^ 51
    norm_num

/-- Gaunt's coefficients without a dilation. -/
theorem TableChecks.isFixed_plain (H : TableChecks)
    (h : a < up_side_degree 0 ∧ b < up_side_degree 1 ∧ max m j ≤ min a b) :
    letI L := max a b - min a b + 2 * j
    IsFixed (up_gaunt_word (up_gaunt_row 0 0 a b m + j)) ((-1) ^ (L / 2) * Math.gaunt 1 a b m L)
      2801 := by
  obtain ⟨_, _, h₄, h₅⟩ := H.plain
  --> left✝¹ : up_side_degree 1 ≤ up_side_degree 0
  --> left✝ : up_side_degree 0 + up_side_degree 1 ≤ min 160 up_gaunt_nodes
  --> h₄ : up_fits 4 0 1 (up_side_degree 0 + up_side_degree 1) up_gaunt_nodes = 1
  --> h₅ : ∀ b < up_side_degree 1, up_fits 5 b ((up_side_degree 0 - b) * (b + 1)) 1 (b + 1) = 1
  obtain ⟨d, hd⟩ := exists_add_of_le (min_le_max (a := a) (b := b))
  --> d : ℕ;  hd : max a b = min a b + d
  have high := hd ▸ max_lt h.1 (h.2.1.trans_le ‹_›)
  --> high : min a b + d < up_side_degree 0
  have low : min a b < _ := min_lt_of_right_lt h.2.1
  --> low : min a b < up_side_degree 1
  refine (H.isFixed_gaunt h₄ (by simpa using h₅ _ low) rfl rfl (n := min a b + 1)
    (L := up_side_degree 0) ?_).2.congr (by simp [up_dilation])
  --> ⊢ 0 ≤ 0 ∧ j < min a b + 1 ∧ m ≤ min a b ∧ min a b + (max a b - min a b) < up_side_degree 0 ∧ max a b - min a b + 2 * j < up_side_degree 0 + up_side_degree 1 ∧ up_side_degree 0 ≤ up_side_degree 0 ∧ min a b < up_side_degree 1 ∧ min a b + (max a b - min a b) + j < up_gaunt_nodes
  rw [hd, Nat.add_sub_cancel_left]
  --> ⊢ 0 ≤ 0 ∧ j < min a b + 1 ∧ m ≤ min a b ∧ min a b + d < up_side_degree 0 ∧ d + 2 * j < up_side_degree 0 + up_side_degree 1 ∧ up_side_degree 0 ≤ up_side_degree 0 ∧ min a b < up_side_degree 1 ∧ min a b + d + j < up_gaunt_nodes
  clear hd
  generalize min a b = c at *
  --> c : ℕ;  h : a < up_side_degree 0 ∧ b < up_side_degree 1 ∧ max m j ≤ c
  --> high : c + d < up_side_degree 0;  low : c < up_side_degree 1
  --> ⊢ 0 ≤ 0 ∧ j < c + 1 ∧ m ≤ c ∧ c + d < up_side_degree 0 ∧ … ∧ up_side_degree 0 ≤ up_side_degree 0 ∧ c < up_side_degree 1 ∧ c + d + j < up_gaunt_nodes
  simp only [max_le_iff, le_min_iff] at *
  --> left✝ : up_side_degree 0 + up_side_degree 1 ≤ 160 ∧ up_side_degree 0 + up_side_degree 1 ≤ up_gaunt_nodes
  --> h : a < up_side_degree 0 ∧ b < up_side_degree 1 ∧ m ≤ c ∧ j ≤ c
  omega

/-- Node `i` of rule `q` is a tilt of one side. -/
def HasPage (q side i : ℕ) : Prop :=
  q < up_rules ∧ up_fits 0 q 1 1 (up_rule_size q) = 1 ∧ side < 2 ∧ i < up_rule_size q / (2 - side)

theorem wigner_row_lt {side : ℕ} (h : up_wigner_ready q side k M L = 1) (hm : m < M) :
    up_row 7 (2 * k + side) 0 m < 2 ^ 26 :=
  have ⟨_, _, _, lt, _⟩ := flag_eq_one.1 h
  lt.trans_le' (Nat.add_le_add_left (Nat.mul_le_mul_right _ (by omega)) _)

/-- A row of Wigner's matrix. On side 0, the even (`c = 0`) and odd twins form separate rows. -/
theorem TableChecks.areShorts_wigner (H : TableChecks) {side : ℕ} (page : HasPage q side i)
    (h : up_wigner_ready q side k M L = 1) (hm : m < M) (hc : c < 2 - side) :
    letI l (j : ℕ) := max m (k / 2) + (c + (2 - side) * j)
    (∀ j < n, l j < L) → AreShorts
      (fun j => up_wigner_twin (up_page q i + 2 * up_row 7 (2 * k + side) 0 m + c + (2 - side) * j))
      n (fun j => tiltMatrix (k / 2) (k % 2) (up_node q i) m (l j) * (-1) ^ (l j * (1 - side)))
      1 := by
  obtain ⟨⟨hq, h₀, hs, hi⟩, hk, hM, hL, -, h₆, h₇⟩ := And.intro page (flag_eq_one.1 h)
  --> hq : q < up_rules;  h₀ : up_fits 0 q 1 1 (up_rule_size q) = 1;  hs : side < 2
  --> hi : i < up_rule_size q / (2 - side);  hk : k < 64;  hM : M < 64;  hL : L < 128
  --> h₆ : up_fits 6 (64 * q + k) (up_rule_size q / (2 - side)) L L = 1
  --> h₇ : up_fits 7 (2 * k + side) 1 M ((L - k / 2 + 3) / 4) = 1
  have hi' := hi.trans_le (Nat.div_le_self ..)
  -- Each short comes from the midpoint rule along the circle.
  --> hi' : i < up_rule_size q
  have short {l} (le : max m (k / 2) ≤ l) (hl : l < L) :
      IsShort (up_wigner (up_address 0 (up_row 0 q 0 0 + i)) side k m l)
        (tiltMatrix (k / 2) (k % 2) (up_node q i) m l * (-1) ^ (l * (1 - side))) 1 := by
    simp only [up_wigner, up_address_row h₀ one_pos one_pos hi', tiltMatrix, ite_eq_left le]
    --> ⊢ IsShort (if up_fits 6 (64 * q + k) (i + 1) (l + 1) (l + 1) = 1 then up_short ((-1) ^ (l * (1 - side)) * ∑ x ∈ range (l + 1), up_circle_weight l m (k % 2) x * up_tilted_sample (up_row 6 (64 * q + k) i l + x)) else 0) (wigner (k / 2) (k % 2) (arccos (up_node q i)) m l * (-1) ^ (l * (1 - side))) 1
    rw [ite_eq_left (by have := flag_eq_one.1 h₆; exact flag_eq_one.2 (by omega)), mul_comm,
      Eq.trans (sum_congr rfl fun j hj => ?_)
        (sum_circle_weight ((H.rules.isRule hq).node_mem (mem_range.2 hi')) (k.mod_lt two_pos) le
          (abs_pos.1 (H.circle l (by omega) m (by omega))))]
    --> ⊢ IsShort (up_short …) (wigner (k / 2) (k % 2) (arccos (up_node q i)) m l * (-1) ^ (l * (1 - side))) 1
    · exact isShort_short (by simpa using abs_wigner_le le (k.mod_lt two_pos)) (.inl rfl)
    --> j : ℕ;  hj : j ∈ range (l + 1)
    --> ⊢ up_circle_weight l m (k % 2) j * up_tilted_sample (up_row 6 (64 * q + k) i l + j) = up_circle_weight l m (k % 2) j * up_tilted (up_node q i) (2 * (k / 2) + k % 2) l j
    rw [mem_range_succ_iff] at hj
    --> hj : j ≤ l
    simp only [up_tilted_sample, up_address_row h₆ hi hl (hj.trans_lt hl), hj, ite_true,
      Nat.div_add_mod, show (64 * q + k) % 64 = k ∧ (64 * q + k) / 64 = q by omega]
  -- It remains to decode the address of each twin.
  refine fun lt => areShorts_twin (fun j hj => short le_self_add (lt j hj)) fun j hj => ?_
  --> lt : ∀ j < n, (fun j => max m (k / 2) + (c + (2 - side) * j)) j < L;  j : ℕ;  hj : 2 * j < n
  --> ⊢ … = up_twin (up_wigner (up_address 0 (up_row 0 q 0 0 + i)) side k m (max m (k / 2) + (c + (2 - side) * (2 * j)))) (up_wigner (up_address 0 (up_row 0 q 0 0 + i)) side k m (max m (k / 2) + (c + (2 - side) * (2 * j + 1))))
  replace lt := lt _ hj
  --> lt : (fun j => max m (k / 2) + (c + (2 - side) * j)) (2 * j) < L
  have ⟨cell, e⟩ := up_address_row (l := (c + (2 - side) * j) / 2) h₇ one_pos hm
    (by interval_cases side <;> grind)
  --> cell : up_row 7 (2 * k + side) 0 m + (c + (2 - side) * j) / 2 < up_shelf_cells 7
  --> e : IsAddress (up_address 7 (up_row 7 (2 * k + side) 0 m + (c + (2 - side) * j) / 2)) (2 * k + side) 0 m ((c + (2 - side) * j) / 2)
  have half (a b : ℕ) :
      (2 * a + 2 * b + c + (2 - side) * j) / 2 = a + (b + (c + (2 - side) * j) / 2) := by omega
  simp only [up_wigner_twin, up_page, half, digits_spec cell, e,
    show (2 * k + side) % 2 = side ∧ (2 * k + side) / 2 = k ∧ (2 * k + side) / 4 = k / 2 by omega]
  clear * - hs hc
  congr 2 <;> interval_cases side <;> omega

/-- The table of the cosines and sines of the azimuths. -/
theorem areShorts_twist (h : k < N ∧ N ≤ 64 ∧ t < 2 ∧ u < 2 ∧ n ≤ 64) :
    AreShorts (fun j => up_twist (8192 * N + 128 * k + 32 * (2 * t + u) + j)) n
      (fun j => cos ((max t u + j : ℕ) * up_turn_angle N k - (t - u) * (π / 2))) 1 := by
  refine areShorts_twin (fun _ _ => isShort_short (abs_cos_le_one _) (.inl rfl)) fun j hj => ?_
  --> j : ℕ;  hj : 2 * j < n
  --> ⊢ … = up_twin (up_short (cos (↑(max t u + 2 * j) * up_turn_angle N k - (↑t - ↑u) * (π / 2)))) (up_short (cos (↑(max t u + (2 * j + 1)) * up_turn_angle N k - (↑t - ↑u) * (π / 2))))
  generalize hp : 8192 * N + 128 * k + _ + j = p
  --> p : ℕ;  hp : 8192 * N + 128 * k + 32 * (2 * t + u) + j = p  ⊢ up_twist p = …
  have e : p / 64 % 2 = t ∧ p / 32 % 2 = u ∧ p % 32 = j ∧ p / 8192 = N ∧ p / 128 % 64 = k := by
    omega
  simp only [up_twist, e, h, ite_true]

/-! ### Bessel functions -/

/-- The table of the spherical Bessel functions, as words. -/
theorem TableChecks.isFixed_bessel (H : TableChecks) (h : up_fits 2 k 1 L n = 1) (hl : l < L)
    (hj : j < n) :
    IsFixed (up_bessel_word (up_row 2 k 0 l + j)) (bessel l (up_argument k j)) 22 := by
  obtain ⟨hk, -, -, hn, -⟩ := flag_eq_one.1 h
  --> hk : k < up_shelf_length 2;  hn : n ≤ up_box 2 k 2
  have range := (H.arguments k hk).2 j (by omega)
  --> range : 0 < up_argument k j ∧ up_argument k j ≤ 2048 ∧ up_argument k j ≤ up_argument k (8 * (j / 8) + 7) + 1e-9
  simp only [up_bessel_word, up_address_row h one_pos hl hj, up_argument_word, hj.trans_le hn,
    ite_true]
  --> ⊢ IsFixed (up_fix_total 2 1 (up_smooth_word (l + 2) (up_round 62 (up_argument k j * 2251799813685248)))) (bessel l (up_argument k j)) 22
  exact isFixed_of_total (Sea.isWord_bessel range.1.le range.2.1).2 (by ring)
    (Math.isSlow_bessel l 0 _).2 (by norm_num [up_ulp])

/-- A word times `(2 l + 1) / 4`. -/
theorem IsFixed.rayleigh (h : IsFixed w x ε) (hε : ε ≤ 40) (hl : l ≤ 160)
    (hx : |(2 * l + 1) * x / 4| ≤ 1) :
    IsFixed (up_rayleigh_word l w) ((2 * l + 1) * x / 4) 3600 := by
  refine isFixed_of_total (x := x / 4) (ε := 11 / 2 ^ 51) ?_ (by push_cast; ring) hx
    (by rify at hl ⊢; /-> hl : ↑l ≤ 160  ⊢ (2 * ↑l + 1) * (11 / 2 ^ 51) ≤ 3600 / 2 ^ 51 -/ linarith)
  --> ⊢ |up_fix_value 1 (w / 4 + 1688849860263936) - x / 4| ≤ 11 / 2 ^ 51
  have ⟨close, digits⟩ := And.intro h.close (show 4 * (w / 4) ≤ w ∧ w ≤ 4 * (w / 4) + 3 by omega)
  --> close : |↑w - (x + 1) * 2 ^ 51| ≤ ε;  digits : 4 * (w / 4) ≤ w ∧ w ≤ 4 * (w / 4) + 3
  generalize w / 4 = v at digits
  --> v : ℕ;  digits : 4 * v ≤ w ∧ w ≤ 4 * v + 3
  --> ⊢ |up_fix_value 1 (v + 1688849860263936) - x / 4| ≤ 11 / 2 ^ 51
  rify [up_fix_value, abs_le] at digits close ⊢
  --> digits : 4 * ↑v ≤ ↑w ∧ ↑w ≤ 4 * ↑v + 3
  --> close : -ε ≤ ↑w - (x + 1) * 2 ^ 51 ∧ ↑w - (x + 1) * 2 ^ 51 ≤ ε
  --> ⊢ -(11 / 2 ^ 51) ≤ (↑v + 1688849860263936) / 2251799813685248 - 1 - x / 4 ∧ (↑v + 1688849860263936) / 2251799813685248 - 1 - x / 4 ≤ 11 / 2 ^ 51
  constructor <;> linarith

/-- The scaled Bessel functions fit in a short. -/
theorem TableChecks.abs_bessel_le (H : TableChecks) (h : up_fits 2 k 1 L n = 1) (hl : l < L)
    (hj : j < n) (le : l ≤ 160) : |(2 * l + 1) * bessel l (up_argument k j) / 4| ≤ 0.999 := by
  have ⟨lt, e⟩ := up_address_row h one_pos hl hj
  --> lt : up_row 2 k 0 l + j < up_shelf_cells 2;  e : IsAddress (up_address 2 (up_row 2 k 0 l + j)) k 0 l j
  have small := H.small _ lt
  --> small : ↑(2 * min (up_at_row (up_address 2 (up_row 2 k 0 l + j))) 160 + 1) * |up_fix_value 1 (up_bessel_word (up_row 2 k 0 l + j))| ≤ 3.99
  have close := (Sea.isWord_of_fixed (H.isFixed_bessel h hl hj)).2
  --> close : Sea.IsTotal 1 (up_bessel_word (up_row 2 k 0 l + j)) (bessel l (up_argument k j)) (22 * up_ulp)
  simp only [e, min_eq_left le, Sea.IsTotal, up_ulp] at small close
  --> close : |up_fix_value 1 (up_bessel_word (up_row 2 k 0 l + j)) - bessel l (up_argument k j)| ≤ 22 * (1 / ↑(2 ^ 51))
  --> small : ↑(2 * l + 1) * |up_fix_value 1 (up_bessel_word (up_row 2 k 0 l + j))| ≤ 3.99
  generalize up_bessel_word _ = w, bessel l _ = x at small close
  --> w : ℕ;  x : ℝ;  small : ↑(2 * l + 1) * |up_fix_value 1 w| ≤ 3.99
  --> close : |up_fix_value 1 w - x| ≤ 22 * (1 / ↑(2 ^ 51))  ⊢ |(2 * ↑l + 1) * x / 4| ≤ 0.999
  grw [abs_div, abs_mul, abs_of_pos (by positivity), Nat.abs_ofNat,
    show |x| ≤ _ from (norm_le_insert _ x).trans (add_le_add (norm_eq_abs _).le close)]
  --> ⊢ (2 * ↑l + 1) * (|up_fix_value 1 w| + 22 * (1 / ↑(2 ^ 51))) / 4 ≤ 0.999
  rify at small le
  --> small : (2 * ↑l + 1) * |up_fix_value 1 w| ≤ 3.99;  le : ↑l ≤ 160
  linarith

/-- The table of Bessel functions. -/
theorem TableChecks.areShorts_bessel (H : TableChecks) (h : up_fits 2 k 1 L n = 1) (hl : l < L)
    (hL : L ≤ 160) :
    AreShorts (fun j => up_bessel_twin (up_row 2 k 0 l / 2 + j)) n
      (fun j => (2 * l + 1) * bessel l (up_argument k j) / 4) 0.51 := by
  refine areShorts_twin (g := fun j => up_bessel_short (up_row 2 k 0 l + j)) (fun j hj => ?_)
    fun j _ => ?_
  --> j : ℕ;  hj : j < n
  --> ⊢ IsShort (up_bessel_short (up_row 2 k 0 l + j)) ((2 * ↑l + 1) * bessel l (up_argument k j) / 4) 0.51
  · have small := H.abs_bessel_le h hl hj (by omega)
    --> small : |(2 * ↑l + 1) * bessel l (up_argument k j) / 4| ≤ 0.999
    have word := (H.isFixed_bessel h hl hj).rayleigh (l := l) (by norm_num) (by omega) (by linarith)
    --> word : IsFixed (up_rayleigh_word l (up_bessel_word (up_row 2 k 0 l + j))) ((2 * ↑l + 1) * bessel l (up_argument k j) / 4) 3600
    simp only [up_bessel_short, up_address_row h one_pos hl hj]
    --> ⊢ IsShort (up_short_total 1 1 (up_rayleigh_word l (up_bessel_word (up_row 2 k 0 l + j)))) … 0.51
    exact isShort_total (Sea.isWord_of_fixed word).2 (by simp) small (by norm_num [up_ulp])
  --> j : ℕ;  x✝ : 2 * j < n
  --> ⊢ … = up_twin (up_bessel_short (up_row 2 k 0 l + 2 * j)) (up_bessel_short (up_row 2 k 0 l + (2 * j + 1)))
  · have even := (H.arguments k (flag_eq_one.1 h).1).1
    --> even : up_box 2 k 2 % 2 + up_row 2 k 0 0 % 2 = 0
    rw [up_bessel_twin, mul_add, Nat.mul_div_cancel' ?_, add_assoc]
    --> ⊢ 2 ∣ up_row 2 k 0 l
    simp only [up_row, up_box, zero_mul, add_zero] at even ⊢
    --> even : up_box_data 2 (up_first_box 2 + k) % 2 + (up_box_start (up_first_box 2 + k) - up_box_start (up_first_box 2)) % 2 = 0
    --> ⊢ 2 ∣ up_box_start (up_first_box 2 + k) - up_box_start (up_first_box 2) + (0 + l) * up_box_data 2 (up_first_box 2 + k)
    exact dvd_add (by omega) (Dvd.dvd.mul_left (by omega) _)

/-! ### Partial waves -/

/-- The norm of the degrees of shape `q` from `l` on, at radius `j`. -/
noncomputable abbrev shapeTail (q l j : ℕ) : ℝ := waveTail 256 (up_shape q · j) l

theorem up_shape_norm_pos : 0 < up_shape_norm q := by unfold up_shape_norm; /-> ⊢ 0 < √(∑ c ∈ range (up_box 1 q 2), up_shape_tail (up_row 1 q 0 0 + c) ^ 2 + 1e-20) -/ positivity

/-- The table of the tails, for eight radii at a time. -/
theorem up_shape_tail_eq (h : up_fits 1 q 1 (L + 1) n = 1) (hq : up_shape_size q ≤ 256) (hl : l ≤ L)
    (hc : c < n) :
    up_shape_tail (up_row 1 q 0 l + c) = √(∑ j ∈ range 8, shapeTail q l (8 * c + j) ^ 2) := by
  simp only [up_shape_tail, up_address_row h one_pos (Nat.lt_succ_of_le hl) hc]
  --> ⊢ √(∑ x ∈ range 8, ∑ x_1 ∈ range (up_shape_size q - l), up_shape q (l + x_1) (8 * c + x) ^ 2) = …
  refine congrArg _ (sum_congr rfl fun j _ => ?_)
  --> j : ℕ;  x✝ : j ∈ range 8
  --> ⊢ ∑ x ∈ range (up_shape_size q - l), up_shape q (l + x) (8 * c + j) ^ 2 = shapeTail q l (8 * c + j) ^ 2
  rw [← sum_Ico_eq_sum_range (up_shape _ · _ ^ 2), shapeTail, waveTail, sq_sqrt (by positivity),
    sum_subset (Ico_subset_Ico_right hq) (by grind [up_shape])]

theorem le_up_shape_norm (h : up_fits 1 q 1 L n = 1) :
    √(∑ c ∈ range n, up_shape_tail (up_row 1 q 0 0 + c) ^ 2) ≤ up_shape_norm q :=
  sqrt_le_sqrt (le_add_of_le_of_nonneg
    (sum_le_sum_of_subset_of_nonneg (range_mono (flag_eq_one.1 h).2.2.2.1) fun _ _ _ => sq_nonneg _)
    (by norm_num))

theorem abs_le_up_shape_largest (h : j < n) : |up_shape q l j| ≤ up_shape_largest n q l := by
  fun_induction up_shape_largest n q l <;> grind

/-- The table of the partial waves, each in its own unit. -/
theorem TableChecks.areShorts_shape (H : TableChecks) (h : up_fits 3 q 1 L n = 1)
    (hl : up_shape_order q ≤ l ∧ l < L ∧ l < 128) :
    up_shape_peak (128 * q + l) ≤ 2 ^ 23 ∧
    0 < up_shape_unit q l ∧ (∀ j < 2 * n, |up_shape q l j / up_shape_unit q l| ≤ 0.9999) ∧
    AreShorts (fun j => up_shape_twin (up_row 3 q 0 l + j)) (2 * n)
      (up_shape q l · / up_shape_unit q l) 0.51 := by
  obtain ⟨hq, -, hL, hn, -⟩ := flag_eq_one.1 h
  --> hq : q < up_shelf_length 3;  hL : L ≤ up_box 3 q 1;  hn : n ≤ up_box 3 q 2
  obtain ⟨pos, le⟩ := H.peaks q hq l (by omega)
  --> pos : 0 < up_shape_peak (128 * q + l);  le : up_shape_peak (128 * q + l) ≤ 8388608
  have norm := @up_shape_norm_pos q
  --> norm : 0 < up_shape_norm q
  have unit : 0 < up_shape_unit q l := by unfold up_shape_unit; /-> ⊢ 0 < up_shape_norm q * (↑(up_shape_peak (128 * q + l)) / 8388608) -/ positivity
  refine ⟨le, unit, (and_iff_left_of_imp fun small => ?_).2 fun j hj => ?_⟩
  --> small : ∀ j < 2 * n, |up_shape q l j / up_shape_unit q l| ≤ 0.9999
  --> ⊢ AreShorts (fun j => up_shape_twin (up_row 3 q 0 l + j)) (2 * n) (fun x => up_shape q l x / up_shape_unit q l) 0.51
  · refine areShorts_twin
      (fun j hj => isShort_short ((small j hj).trans (by norm_num)) (.inr ⟨rfl, small j hj⟩))
      fun j hj => ?_
    --> j : ℕ;  hj : 2 * j < 2 * n
    --> ⊢ up_shape_twin (up_row 3 q 0 l + j) = up_twin (up_short (up_shape q l (2 * j) / up_shape_unit q l)) (up_short (up_shape q l (2 * j + 1) / up_shape_unit q l))
    simp only [up_shape_twin, up_address_row (l := j) h one_pos hl.2.1 (by omega), hl.1, ite_true]
  --> j : ℕ;  hj : j < 2 * n  ⊢ |up_shape q l j / up_shape_unit q l| ≤ 0.9999
  grw [abs_div, abs_of_pos unit, abs_le_up_shape_largest (n := 2 * up_box 3 q 2) (by omega),
    up_shape_unit, ← div_div, div_le_iff₀ (by positivity)]
  --> ⊢ up_shape_largest (2 * up_box 3 q 2) q l / up_shape_norm q ≤ 0.9999 * (↑(up_shape_peak (128 * q + l)) / 8388608)
  simp only [up_shape_peak, show (128 * q + l) / 128 = q ∧ (128 * q + l) % 128 = l by omega,
    hl.2.1.trans_le hL, ite_true] at pos le ⊢
  --> pos : 0 < up_above (up_shape_largest (2 * up_box 3 q 2) q l / up_shape_norm q + 3e-4)
  --> le : up_above (up_shape_largest (2 * up_box 3 q 2) q l / up_shape_norm q + 3e-4) ≤ 8388608
  --> ⊢ … ≤ 0.9999 * (↑(up_above (up_shape_largest (2 * up_box 3 q 2) q l / up_shape_norm q + 3e-4)) / 8388608)
  have := le_ulps_above pos
  --> this : up_shape_largest (2 * up_box 3 q 2) q l / up_shape_norm q + 3e-4 ≤ ulps (up_above (up_shape_largest (2 * up_box 3 q 2) q l / up_shape_norm q + 3e-4))
  rify [ulps] at this le
  --> this : … ≤ ↑… / 2 ^ 23
  --> le : ↑(up_above (up_shape_largest (2 * up_box 3 q 2) q l / up_shape_norm q + 3e-4)) ≤ 8388608
  linarith

end Jellium.TwoSided

end Jellium.Upper.TwoSided.Overlaps.Factors

section Jellium.Upper.TwoSided.Overlaps.Couples

/-!
# The coefficients of an overlap

The checker integrates the product of two partial waves with each Bessel function, and combines the
results with Gaunt's coefficients. We charge the rounding of the products and of the Bessel
functions to the waves themselves, so that it doesn't grow with the number of terms.

A *couple* is two tables of partial waves, with limits on the degrees and the wave numbers that we
keep (see `Cuts.py`). The result is `Couple.coef_spec`.
-/

open Finset Real Jellium.Kick Jellium.Math Numerics
open Complex (I)
open scoped Shortcuts

namespace Jellium.TwoSided

/-- The assertions about the couples. -/
structure CoupleChecks : Prop extends TableChecks where
  /-- A row of Gaunt's coefficients is short enough for a task to hold its length. -/
  steps : ∀ k < up_shelf_length 5, up_box 5 k 2 < 64
  /-- The tables cover each couple. Its error is not much more than its norm, so that its
  coefficients fit in shorts. -/
  couples : ∀ k < up_couples, up_side_ready 0 k = 1 ∧ up_side_ready 1 k = 1 ∧
    up_couple_orders k ≤ up_side_degree 1 ∧ up_shape_ladder (up_couple_shape 0 k) < 8 ∧
    up_couple_chunks k ≤ min 127 (up_chunks (up_couple_shape 0 k)) ∧
    up_fits 4 (up_anchor_node k) (up_anchor_node k + 1) (up_couple_waves k) up_gaunt_nodes = 1 ∧
    up_couple_error k ≤ 1.05 * up_couple_norm k

theorem sum_range_chunks {M : Type*} [AddCommMonoid M] (f : ℕ → M) (n : ℕ) :
    ∑ j ∈ range (8 * n), f j = ∑ c ∈ range n, ∑ j ∈ range 8, f (8 * c + j) :=
  (sum_range_induction _ (fun n => ∑ j ∈ range (8 * n), f j) rfl n fun _ _ => sum_range_add ..).symm

/-- A long sum may be out of range, until it is multiplied by a small unit. -/
theorem isFixed_rescale {n u : ℕ} {f : ℕ → ℕ} {x : ℕ → ℝ} {y : ℝ}
    (h : ∀ j < 8 * n, IsFixed (f j) (x j) 1) (hn : n ≤ 127) (hu : u ≤ 2 ^ 51)
    (e : u / 2 ^ 51 * ∑ j ∈ range (8 * n), x j = y) (hy : |y| ≤ 1) :
    IsFixed (up_fix_total 1024 1 (up_fix_mul (0x8000000000000 + u)
      ((∑ j ∈ range (8 * n), f j) / 1024 + (128 - n) * 0x100000000000))) y 5120 := by
  have close := IsFixed.abs_sum_le h
  --> close : |↑(∑ i ∈ range (8 * n), f i) - (∑ i ∈ range (8 * n), x i + ↑(8 * n)) * 2 ^ 51| ≤ ↑(8 * n) * 1
  have small := norm_sum_le_of_le (E := ℝ) _ fun j hj => (h j (mem_range.1 hj)).2
  --> small : ‖∑ b ∈ range (8 * n), x b‖ ≤ ∑ b ∈ range (8 * n), 1
  generalize ∑ j ∈ range (8 * n), f j = w, ∑ j ∈ range (8 * n), x j = X at *
  --> w : ℕ;  X : ℝ;  e : ↑u / 2 ^ 51 * X = y;  close : |↑w - (X + ↑(8 * n)) * 2 ^ 51| ≤ ↑(8 * n) * 1
  --> small : ‖X‖ ≤ ∑ b ∈ range (8 * n), 1
  --> ⊢ IsFixed (up_fix_total 1024 1 (up_fix_mul (2251799813685248 + u) (w / 1024 + (128 - n) * 17592186044416))) y 5120
  have mean : IsFixed (w / 1024 + (128 - n) * 0x100000000000) (X / 1024) 2 := by
    have := And.intro (abs_div_sub_natDiv_le w 1024) (show 128 - n + n = 128 by omega)
    --> this : |↑w / ↑1024 - ↑(w / 1024)| ≤ 1 ∧ 128 - n + n = 128
    generalize w / 1024 = v, 128 - n = k at this
    --> v k : ℕ;  this : |↑w / ↑1024 - ↑v| ≤ 1 ∧ k + n = 128  ⊢ IsFixed (v + k * 17592186044416) (X / 1024) 2
    rw [sum_const, card_range, nsmul_eq_mul, norm_eq_abs] at small
    --> small : |X| ≤ ↑(8 * n) * 1
    constructor <;> rify [abs_le] at close small this hn ⊢ <;> and_intros <;> linarith
  have := (Sea.isFixed_of_le (w := 0x8000000000000 + u) (by omega)).mul mean
  --> this : IsFixed (up_fix_mul (2251799813685248 + u) (w / 1024 + (128 - n) * 17592186044416)) (Sea.wordValue (2251799813685248 + u) * (X / 1024)) (0 + 2 + 3)
  exact isFixed_of_total (Sea.isWord_of_fixed this).2
    (by push_cast [← e, Sea.up_fix_value_eq, up_ulp]; ring) hy (by norm_num [up_ulp])

/-- A couple in a block, which the tables cover. -/
structure Couple where
  /-- The number of the couple. -/
  k : ℕ
  /-- The number of the block. -/
  block : ℕ
  checks : CoupleChecks
  lt : k < up_couples
  ready : up_couple_ready k block = 1

namespace Couple

variable (C : Couple) {a b c j l m side : ℕ}

/-! ### What the checker computes -/

/-- The degrees `a` and `b` are kept at the order `m`. -/
abbrev Keeps (m a b : ℕ) : Prop :=
  max m (up_couple_order 0 C.k) ≤ a ∧ a < up_degree_limit C.k b ∧
  max m (up_couple_order 1 C.k) ≤ b ∧ b < up_couple_limit 1 C.k

/-- The box of Bessel functions. -/
noncomputable def box : ℕ := up_couple_box C.k (up_block_distance C.block)

/-- The number of the dilation. -/
noncomputable def page : ℕ :=
  if up_couple_anchor C.k = 0 then 0 else up_distance_node (up_block_distance C.block)

/-- The row of Gaunt's coefficients, for dilation `i`. -/
noncomputable def gauntRow (m a b i : ℕ) : ℕ := up_gaunt_row (up_anchor_node C.k) i a b m

/-- The short for a coefficient, in the unit `64 / 31` times the norm. -/
noncomputable def short (m a b : ℕ) : ℕ :=
  if C.Keeps m a b then
    up_short_total 2 (up_joining C.k a b) (∑ j ∈ range (up_joining C.k a b),
      up_fix_mul (up_radial_word C.k (up_block_distance C.block) a b (max a b - min a b + 2 * j))
        (up_gaunt_word (C.gauntRow m a b C.page + j)))
  else 2 ^ 31

/-- The rounded coefficients. -/
noncomputable def coef (m a b : ℕ) : ℂ := I ^ ((a + b) % 2) * shortValue (C.short m a b)

/-- The rounded product of two partial waves, at radius `j`. -/
noncomputable def product (j a b : ℕ) : ℝ :=
  letI wave (side l : ℕ) := shortAt (up_shape_twin <| up_row 3 (up_couple_shape side C.k) 0 l + ·) j
  if C.Keeps 0 a b then up_shape_unit (up_couple_shape 0 C.k) a *
    up_shape_unit (up_couple_shape 1 C.k) b * shortValue (wrapMul (wave 0 a) (wave 1 b))
  else 0

/-- The rounded coefficients of Rayleigh's series, at radius `j`. -/
noncomputable def series (j l : ℕ) : ℝ :=
  4 * shortValue (shortAt (up_bessel_twin <| up_row 2 C.box 0 l / 2 + ·) j)

/-! ### Sizes -/

theorem side_ready (h : side < 2) : up_side_ready side C.k = 1 := by
  interval_cases side <;> simp only [C.checks.couples _ C.lt]

/-- The degrees and orders of a couple fit the tables. -/
theorem sizes (side : ℕ) (h : side < 2 := by simp) :
    up_couple_orders C.k < 64 ∧ up_couple_orders C.k ≤ up_couple_limit side C.k ∧
    up_couple_limit side C.k < 128 ∧ up_couple_waves C.k ≤ 160 ∧ up_couple_chunks C.k ≤ 127 := by
  have := And.intro (flag_eq_one.1 (C.side_ready h)) (C.checks.couples _ C.lt).2.2
  have := C.checks.sizes
  --> this : up_side_degree 0 < 128 ∧ up_side_degree 1 < 64 ∧ up_gaunt_rule < up_rules ∧ up_gaunt_nodes ≤ 200 ∧ up_shelf_cells 5 < 67108864
  omega

theorem norm_pos : 0 < up_couple_norm C.k := mul_pos up_shape_norm_pos up_shape_norm_pos

/-- The kept degrees, as inequalities. -/
theorem keeps_iff :
    C.Keeps m a b ↔ (m ≤ a ∧ m ≤ b) ∧ up_couple_order 0 C.k ≤ a ∧ up_couple_order 1 C.k ≤ b ∧
      a < up_couple_limit 0 C.k ∧ b < up_couple_limit 1 C.k ∧ min a b < up_couple_orders C.k := by
  have limit : a < up_degree_limit C.k b ↔
      a < up_couple_limit 0 C.k ∧ min a b < up_couple_orders C.k := by
    unfold up_degree_limit
    --> ⊢ (a < if b < up_couple_orders C.k then up_couple_limit 0 C.k else up_couple_orders C.k) ↔ …
    split_ifs with h
    --> h : b < up_couple_orders C.k
    --> ⊢ a < up_couple_limit 0 C.k ↔ a < up_couple_limit 0 C.k ∧ min a b < up_couple_orders C.k
    exacts [by simp [h], by simpa [h] using (lt_of_lt_of_le · (C.sizes 0).2.1)]
  simp only [Keeps, max_le_iff, limit]
  --> ⊢ (m ≤ a ∧ up_couple_order 0 C.k ≤ a) ∧ (a < up_couple_limit 0 C.k ∧ min a b < up_couple_orders C.k) ∧ (m ≤ b ∧ up_couple_order 1 C.k ≤ b) ∧ b < up_couple_limit 1 C.k ↔ …
  tauto

theorem page_le : C.page ≤ up_anchor_node C.k := by
  have := (flag_eq_one.1 C.ready).1
  --> this : up_couple_anchor C.k = 0 ∨ up_distance_node (up_block_distance C.block) ≤ up_anchor_node C.k ∧ up_distance_spacing (up_block_distance C.block) = up_distance_spacing (up_couple_anchor C.k - 1)
  grind [page]

theorem exists_side (h : C.Keeps m a b) : ∃ side < 2, max a b < up_couple_limit side C.k := by
  simp only [Nat.exists_lt_succ_right]
  --> ⊢ ((∃ m < 0, max a b < up_couple_limit m C.k) ∨ max a b < up_couple_limit 0 C.k) ∨ max a b < up_couple_limit 1 C.k
  grind [keeps_iff]

theorem joining_mono (h : min a b ≤ c) : up_joining C.k a b ≤ up_joining C.k c c := by
  unfold up_joining
  --> ⊢ (if up_couple_anchor C.k = 0 then min a b + 1 else (up_couple_waves C.k + 1 - (max a b - min a b)) / 2) ≤ if up_couple_anchor C.k = 0 then min c c + 1 else (up_couple_waves C.k + 1 - (max c c - min c c)) / 2
  split_ifs
  --> h✝ : up_couple_anchor C.k = 0  ⊢ min a b + 1 ≤ min c c + 1
  exacts [by rwa [min_self, add_le_add_iff_right], Nat.div_le_div_right (by simp)]

/-- The waves that the checker uses to join two kept degrees are in the table. -/
theorem joining_le (h : C.Keeps m a b) :
    up_joining C.k a b ≤ (up_couple_waves C.k + 1 - (max a b - min a b)) / 2 := by
  obtain ⟨side, hs, lt⟩ := C.exists_side h
  --> side : ℕ;  hs : side < 2;  lt : max a b < up_couple_limit side C.k
  have := (flag_eq_one.1 (C.side_ready hs)).2.2.2.2.2.1
  --> this : 0 < up_couple_anchor C.k ∨ up_couple_limit side C.k + up_couple_orders C.k ≤ up_couple_waves C.k + 1
  grind [up_joining, keeps_iff]

/-! ### Norms -/

/-- The product of the norms of the degrees from `a` and from `b` on, at radius `j`. -/
noncomputable abbrev tails (a b j : ℕ) : ℝ :=
  shapeTail (up_couple_shape 0 C.k) a j * shapeTail (up_couple_shape 1 C.k) b j

theorem has_tails (h : side < 2) :
    up_shape_size (up_couple_shape side C.k) ≤ 256 ∧
    up_fits 1 (up_couple_shape side C.k) 1 (up_couple_limit side C.k + 1)
      (up_chunks (up_couple_shape 0 C.k)) = 1 := by
  obtain ⟨e, size, -, -, -, -, fits, -⟩ := flag_eq_one.1 (C.side_ready h)
  --> e : up_shape_ladder (up_couple_shape side C.k) = up_shape_ladder (up_couple_shape 0 C.k)
  --> size : up_shape_size (up_couple_shape side C.k) ≤ 256
  --> fits : up_fits 1 (up_couple_shape side C.k) 1 (up_couple_limit side C.k + 1) (up_chunks (up_couple_shape side C.k)) = 1
  exact ⟨size, by rwa [up_chunks, ← e]⟩

/-- Cauchy–Schwarz over the wave numbers of a chunk. -/
theorem sum_tails_le (hc : c < up_chunks (up_couple_shape 0 C.k)) (a b : ℕ)
    (h : a ≤ up_couple_limit 0 C.k ∧ b ≤ up_couple_limit 1 C.k := by omega) :
    ∑ j ∈ range 8, C.tails a b (8 * c + j) ≤ up_couple_tails C.k a b c := by
  have ⟨p, q⟩ := And.intro (C.has_tails two_pos) (C.has_tails one_lt_two)
  --> p : up_shape_size (up_couple_shape 0 C.k) ≤ 256 ∧ up_fits 1 (up_couple_shape 0 C.k) 1 (up_couple_limit 0 C.k + 1) (up_chunks (up_couple_shape 0 C.k)) = 1
  --> q : up_shape_size (up_couple_shape 1 C.k) ≤ 256 ∧ up_fits 1 (up_couple_shape 1 C.k) 1 (up_couple_limit 1 C.k + 1) (up_chunks (up_couple_shape 0 C.k)) = 1
  rw [up_couple_tails, up_shape_tail_eq p.2 p.1 h.1 hc, up_shape_tail_eq q.2 q.1 h.2 hc]
  --> ⊢ … ≤ √(∑ j ∈ range 8, shapeTail (up_couple_shape 0 C.k) a (8 * c + j) ^ 2) * √(∑ j ∈ range 8, shapeTail (up_couple_shape 1 C.k) b (8 * c + j) ^ 2)
  exact sum_mul_le_sqrt_mul_sqrt ..

/-- Cauchy–Schwarz over all wave numbers. -/
theorem sum_tails_le_norm (h : j ≤ 8 * up_chunks (up_couple_shape 0 C.k)) :
    ∑ j ∈ range j, C.tails 0 0 j ≤ up_couple_norm C.k := by
  grw [sum_le_sum_of_subset_of_nonneg (f := C.tails 0 0) (range_mono h) fun _ _ _ =>
    mul_nonneg (sqrt_nonneg _) (sqrt_nonneg _), sum_range_chunks]
  --> ⊢ ∑ c ∈ range (up_chunks (up_couple_shape 0 C.k)), ∑ j ∈ range 8, C.tails 0 0 (8 * c + j) ≤ up_couple_norm C.k
  exact (sum_le_sum fun c hc => C.sum_tails_le (mem_range.1 hc) 0 0).trans
    ((sum_mul_le_sqrt_mul_sqrt ..).trans (mul_le_mul (le_up_shape_norm (C.has_tails two_pos).2)
      (le_up_shape_norm (C.has_tails one_lt_two).2) (sqrt_nonneg _) up_shape_norm_pos.le))

/-! ### The radial integrals -/

theorem has_twins (h : side < 2) :
    up_fits 3 (up_couple_shape side C.k) 1
      (up_couple_limit side C.k) (4 * up_couple_chunks C.k) = 1 := by
  simp only [flag_eq_one.1 (C.side_ready h)]

/-- The product of two partial waves fits its word, and is rounded only slightly. -/
theorem product_spec (h : C.Keeps 0 a b) :
    letI q := (up_couple_shape · C.k)
    up_shape_peak (128 * q 0 + a) * up_shape_peak (128 * q 1 + b) ≤ 2 ^ 46 ∧
    ∀ j < 8 * up_couple_chunks C.k, |C.product j a b - up_shape (q 0) a j * up_shape (q 1) b j| ≤
      up_shape_unit (q 0) a * up_shape_unit (q 1) b * 7.5e-10 := by
  obtain ⟨-, ha, hb, ha', hb', -⟩ := C.keeps_iff.1 h
  --> ha : up_couple_order 0 C.k ≤ a;  hb : up_couple_order 1 C.k ≤ b;  ha' : a < up_couple_limit 0 C.k
  --> hb' : b < up_couple_limit 1 C.k
  obtain ⟨p, pos, -, u⟩ :=
    C.checks.areShorts_shape (C.has_twins two_pos) ⟨ha, ha', ha'.trans (C.sizes 0).2.2.1⟩
  --> p : up_shape_peak (128 * up_couple_shape 0 C.k + a) ≤ 2 ^ 23
  --> pos : 0 < up_shape_unit (up_couple_shape 0 C.k) a
  --> u : AreShorts (fun j => up_shape_twin (up_row 3 (up_couple_shape 0 C.k) 0 a + j)) (2 * (4 * up_couple_chunks C.k)) (fun x => up_shape (up_couple_shape 0 C.k) a x / up_shape_unit (up_couple_shape 0 C.k) a) 0.51
  obtain ⟨q, pos', small, v⟩ :=
    C.checks.areShorts_shape (C.has_twins one_lt_two) ⟨hb, hb', hb'.trans (C.sizes 1).2.2.1⟩
  --> q : up_shape_peak (128 * up_couple_shape 1 C.k + b) ≤ 2 ^ 23
  --> pos' : 0 < up_shape_unit (up_couple_shape 1 C.k) b
  --> small : ∀ j < 2 * (4 * up_couple_chunks C.k), |up_shape (up_couple_shape 1 C.k) b j / up_shape_unit (up_couple_shape 1 C.k) b| ≤ 0.9999
  --> v : AreShorts (fun j => up_shape_twin (up_row 3 (up_couple_shape 1 C.k) 0 b + j)) (2 * (4 * up_couple_chunks C.k)) (fun x => up_shape (up_couple_shape 1 C.k) b x / up_shape_unit (up_couple_shape 1 C.k) b) 0.51
  refine ⟨(Nat.mul_le_mul p q).trans (by simp), fun j hj => ?_⟩
  --> j : ℕ;  hj : j < 8 * up_couple_chunks C.k
  replace hj : j < 2 * (4 * up_couple_chunks C.k) := by omega
  refine le_of_eq_of_le (congrArg _ ?_)
    (norm_mul_le_of_le (α := ℝ) (abs_of_pos (mul_pos pos pos')).le
      (((abs_sub_le ..).trans (add_le_add (shortMul_spec shortAt_le shortAt_le).2
        (abs_mul_sub_mul_le (u j hj) (v j hj) (abs_shortValue_le shortAt_le) (small j hj)))).trans
        (by norm_num)))
  rw [← wrapMul_eq shortAt_le shortAt_le
    ((norm_le_insert' (E := ℝ) ..).trans ((add_le_add (small j hj) (v j hj)).trans (by norm_num)))]
  simp only [product, ite_eq_left h, mul_sub, div_mul_div_comm,
    mul_div_cancel₀ _ (mul_pos pos pos').ne']

/-- The radial sum of two shapes and a Bessel function, which the couple's norm keeps in range. -/
theorem isFixed_radial (h : C.Keeps 0 a b) (l : ℕ) :
    IsFixed (up_radial_word C.k (up_block_distance C.block) a b l)
      (31 / 128 / up_couple_norm C.k *
        ∑ j ∈ range (8 * up_couple_chunks C.k), C.product j a b * C.series j l) 5120 := by
  obtain ⟨⟨peaks, near⟩, pos⟩ := And.intro (C.product_spec h) C.norm_pos
  --> pos : 0 < up_couple_norm C.k
  --> peaks : up_shape_peak (128 * (fun x => up_couple_shape x C.k) 0 + a) * up_shape_peak (128 * (fun x => up_couple_shape x C.k) 1 + b) ≤ 2 ^ 46
  --> near : ∀ j < 8 * up_couple_chunks C.k, |C.product j a b - up_shape ((fun x => up_couple_shape x C.k) 0) a j * up_shape ((fun x => up_couple_shape x C.k) 1) b j| ≤ up_shape_unit ((fun x => up_couple_shape x C.k) 0) a * up_shape_unit ((fun x => up_couple_shape x C.k) 1) b * 75e-11
  obtain ⟨few, chunks⟩ := le_min_iff.1 (C.checks.couples _ C.lt).2.2.2.2.1
  --> few : up_couple_chunks C.k ≤ 127;  chunks : up_couple_chunks C.k ≤ up_chunks (up_couple_shape 0 C.k)
  unfold up_radial_word
  extract_lets u v w own other wave times dot both words units
  --> u v w : ℕ;  own other wave times : ℕ → ℕ → ℕ;  dot : ℕ → ℕ → ℕ → ℕ;  both : ℕ → ℕ → ℕ
  --> words units : ℕ
  --> ⊢ IsFixed (up_fix_total 1024 1 (up_fix_mul (2251799813685248 + 31 * units) (words / 1024 + (128 - up_couple_chunks C.k) * 17592186044416))) … 5120
  have unit : up_shape_unit (up_couple_shape 0 C.k) a * up_shape_unit (up_couple_shape 1 C.k) b =
      up_couple_norm C.k * (units / 2 ^ 46) := by
    push_cast [units, up_shape_unit, up_couple_norm]; /-> ⊢ up_shape_norm (up_couple_shape 0 C.k) * (↑(up_shape_peak (128 * up_couple_shape 0 C.k + a)) / 8388608) * (up_shape_norm (up_couple_shape 1 C.k) * (↑(up_shape_peak (128 * up_couple_shape 1 C.k + b)) / 8388608)) = up_shape_norm (up_couple_shape 0 C.k) * up_shape_norm (up_couple_shape 1 C.k) * (↑(up_shape_peak (128 * up_couple_shape 0 C.k + a)) * ↑(up_shape_peak (128 * up_couple_shape 1 C.k + b)) / 2 ^ 46) -/ ring
  change units ≤ _ at peaks
  -- The packed dot product is a sum of products of shorts.
  --> peaks : units ≤ 2 ^ 46
  have e : words = ∑ j ∈ range (8 * up_couple_chunks C.k),
      longMul (wrapMul (shortAt (up_shape_twin <| u + ·) j) (shortAt (up_shape_twin <| v + ·) j))
        (shortAt (up_bessel_twin <| w + ·) j) := by
    simp only [Nat.mul_assoc 2 4, sum_range_pairs, shortAt_two_mul,
      longMul_add_longMul wrapMul_le up_low_lt.le wrapMul_le up_high_lt.le]
    simp only [words, both, own, other, wave, Nat.not_lt_zero, false_and, ↓reduceIte]
    rfl
  refine e ▸ isFixed_rescale (fun j _ => isFixed_longMul wrapMul_le shortAt_le) few (by omega) ?_ ?_
  --> ⊢ ↑(31 * units) / 2 ^ 51 * ∑ j ∈ range (8 * up_couple_chunks C.k), shortValue (wrapMul (shortAt (fun x => up_shape_twin (u + x)) j) (shortAt (fun x => up_shape_twin (v + x)) j)) * shortValue (shortAt (fun x => up_bessel_twin (w + x)) j) = 31 / 128 / up_couple_norm C.k * …
  · simp only [product, ite_eq_left h, series, unit, mul_sum, box, u, v, w, Nat.cast_mul]
    exact sum_congr rfl fun _ _ => by field
  -- Each term is at most the product of the norms on its sphere, so the sum cannot overflow.
  --> ⊢ |31 / 128 / up_couple_norm C.k * ∑ j ∈ range (8 * up_couple_chunks C.k), C.product j a b * C.series j l| ≤ 1
  have tail {q l j} (h : l < 256) : |up_shape q l j| ≤ shapeTail q 0 j :=
    abs_le_sqrt (single_le_sum (fun l _ => sq_nonneg (up_shape q l j)) (by simpa))
  have lt : a < 256 ∧ b < 256 := by grind [keeps_iff, C.sizes 0, C.sizes 1]
  have term (j) (hj : j ∈ range (8 * up_couple_chunks C.k)) :
      |C.product j a b * C.series j l| ≤ (C.tails 0 0 j + up_couple_norm C.k * 7.5e-10) * 4 := by
    refine norm_mul_le_of_le (α := ℝ)
      ((norm_le_insert' ..).trans (add_le_add (norm_mul_le_of_le (tail lt.1) (tail lt.2))
        ((near j (mem_range.1 hj)).trans ?_))) ?_
    --> ⊢ up_shape_unit ((fun x => up_couple_shape x C.k) 0) a * up_shape_unit ((fun x => up_couple_shape x C.k) 1) b * 75e-11 ≤ up_couple_norm C.k * 75e-11
    · grw [unit, peaks]; /-> ⊢ up_couple_norm C.k * (↑(2 ^ 46) / 2 ^ 46) * 75e-11 ≤ up_couple_norm C.k * 75e-11 -/ norm_num
    --> ⊢ ‖C.series j l‖ ≤ 4
    · simpa [series] using abs_shortValue_le shortAt_le
  grw [abs_mul, abs_of_pos (by positivity), abs_sum_le_sum_abs, sum_le_sum term, ← sum_mul,
    sum_add_distrib, C.sum_tails_le_norm (by omega), sum_const, card_range, nsmul_eq_mul, few]
  --> ⊢ 31 / 128 / up_couple_norm C.k * ((up_couple_norm C.k + ↑(8 * 127) * (up_couple_norm C.k * 75e-11)) * 4) ≤ 1
  field_simp
  --> ⊢ 31 * (1 + ↑(8 * 127) * 75e-11) * 4 ≤ 128
  norm_num

/-! ### Gaunt's sums -/

/-- The words for Gaunt's coefficients that a couple reads. -/
theorem gaunt_spec (h : C.Keeps m a b) (hj : j < up_joining C.k a b) :
    letI L := max a b - min a b + 2 * j
    (C.gauntRow m a b C.page + j < 2 ^ 26 ∧
      IsFixed (up_gaunt_word (C.gauntRow m a b C.page + j))
        ((-1) ^ (L / 2) * Math.gaunt (up_dilation (up_anchor_node C.k) C.page) a b m L) 2801) ∧
    up_box 5 (64 * up_anchor_node C.k + min a b) 2 ∈ Ioo j 64 := by
  obtain ⟨⟨side, hs, lt⟩, le⟩ := And.intro (C.exists_side h) (C.joining_le h)
  --> le : up_joining C.k a b ≤ (up_couple_waves C.k + 1 - (max a b - min a b)) / 2;  side : ℕ
  --> hs : side < 2;  lt : max a b < up_couple_limit side C.k
  obtain ⟨-, -, -, degree, nodes, -, -, -, h₅, -⟩ := flag_eq_one.1 (C.side_ready hs)
  --> degree : up_couple_limit side C.k ≤ up_side_degree 0
  --> nodes : up_couple_limit side C.k + up_couple_orders C.k + up_couple_waves C.k ≤ 2 * up_gaunt_nodes
  --> h₅ : ∏ b ∈ range (up_couple_orders C.k), up_fits 5 (64 * up_anchor_node C.k + b) ((up_couple_limit side C.k - b) * (b + 1)) (up_anchor_node C.k + 1) (up_joining C.k b b) = 1
  obtain ⟨-, -, orders, -, -, h₄, -⟩ := C.checks.couples _ C.lt
  --> orders : up_couple_orders C.k ≤ up_side_degree 1
  --> h₄ : up_fits 4 (up_anchor_node C.k) (up_anchor_node C.k + 1) (up_couple_waves C.k) up_gaunt_nodes = 1
  obtain ⟨hm, -, -, -, -, low⟩ := C.keeps_iff.1 h
  --> hm : m ≤ a ∧ m ≤ b;  low : min a b < up_couple_orders C.k
  clear h
  replace h₅ := prod_eq_one_iff.1 h₅ _ (mem_range.2 low)
  --> h₅ : up_fits 5 (64 * up_anchor_node C.k + min a b) ((up_couple_limit side C.k - min a b) * (min a b + 1)) (up_anchor_node C.k + 1) (up_joining C.k (min a b) (min a b)) = 1
  have hj' := hj.trans_le (C.joining_mono le_rfl)
  --> hj' : j < up_joining C.k (min a b) (min a b)
  exact ⟨C.checks.isFixed_gaunt h₄ h₅ rfl rfl ⟨C.page_le, hj', by omega⟩,
    mem_Ioo.2 ⟨hj'.trans_le (flag_eq_one.1 h₅).2.2.2.1, C.checks.steps _ (flag_eq_one.1 h₅).1⟩⟩

/-- The exact coefficients at radius `j`. -/
noncomputable def sphere (j : ℕ) : ℕ → ℕ → ℕ → ℂ :=
  sphereCoef (up_shape (up_couple_shape 0 C.k) · j) (up_shape (up_couple_shape 1 C.k) · j)
    (up_argument C.box j * up_dilation (up_anchor_node C.k) C.page)

/-- What the checker would find for the coefficients at radius `j`, if it rounded only its
inputs. -/
noncomputable def rough (j m a b : ℕ) : ℝ :=
  C.product j a b *
    gauntSum (up_joining C.k a b) (C.series j) (up_dilation (up_anchor_node C.k) C.page) a b m

/-- Rayleigh's series, cut off and rounded, is exact for some `G` near the plane wave. So these
errors count in the operator norm, and not once for each pair of degrees. -/
theorem exists_wave (hc : c < up_couple_chunks C.k) (hj : j / 8 = c) :
    ∃ G, Continuous G ∧
      (∀ z ∈ Set.Icc (-1) 1,
        ‖G z - cis (up_argument C.box j * up_dilation (up_anchor_node C.k) C.page * z)‖ ≤
          up_wave_blur C.k c) ∧
      ∀ m a b, m ≤ a → m ≤ b →
        C.product j a b * element G a b m = I ^ ((a + b) % 2) * C.rough j m a b := by
  have fits : up_fits 2 C.box .. = 1 := (flag_eq_one.1 C.ready).2.1
  obtain ⟨hk, -, -, hn, -⟩ := flag_eq_one.1 fits
  --> hk : C.box < up_shelf_length 2;  hn : 8 * up_couple_chunks C.k ≤ up_box 2 C.box 2
  obtain ⟨pos, -, top⟩ := (C.checks.arguments _ hk).2 j (by omega)
  -- Without dilation, the higher terms of Rayleigh's series couple none of our degrees, so we may
  -- add as many as we like. With dilation, we pay for the rest of the series.
  --> pos : 0 < up_argument C.box j;  top : up_argument C.box j ≤ up_argument C.box (8 * (j / 8) + 7) + 1e-9
  obtain ⟨N, hN, same, rest⟩ : ∃ N ≥ up_couple_waves C.k,
      (up_couple_anchor C.k ≠ 0 → N = up_couple_waves C.k) ∧
      up_couple_waves C.k * 1e-9 + rayleighRest N (up_argument C.box j) ≤ up_wave_blur C.k c := by
    rw [up_wave_blur, Nat.cast_succ]
    --> ⊢ ∃ N ≥ up_couple_waves C.k, … ∧ … ≤ 1e-9 * (↑(up_couple_waves C.k) + 1) + if up_couple_anchor C.k = 0 then 0 else up_rayleigh_rest (up_couple_waves C.k) (up_argument (up_couple_box C.k 0) (8 * c + 7) + 1e-9)
    split_ifs with h
    --> h : up_couple_anchor C.k = 0
    --> ⊢ ∃ N ≥ up_couple_waves C.k, … ∧ … ≤ 1e-9 * (↑(up_couple_waves C.k) + 1) + 0
    · obtain ⟨N, hN, le⟩ :=
        exists_rayleighRest_le (ε := 1e-9) pos.le (by norm_num) (up_couple_waves C.k)
      --> N : ℕ;  hN : N ≥ up_couple_waves C.k;  le : rayleighRest N (up_argument C.box j) ≤ 1e-9
      exact ⟨N, hN, by omega, by linarith⟩
    --> h : ¬up_couple_anchor C.k = 0
    --> ⊢ ∃ N ≥ up_couple_waves C.k, … ∧ … ≤ 1e-9 * (↑(up_couple_waves C.k) + 1) + …
    refine ⟨_, le_rfl, fun _ => rfl, add_le_add (by linarith) ?_⟩
    --> ⊢ rayleighRest (up_couple_waves C.k) (up_argument C.box j) ≤ …
    rw [← hj, show up_couple_box C.k 0 = C.box by simp [box, up_couple_box, h]]
    --> ⊢ … ≤ up_rayleigh_rest (up_couple_waves C.k) (up_argument C.box (8 * (j / 8) + 7) + 1e-9)
    push_cast [rayleighRest, up_rayleigh_rest, up_bessel_lead, besselLead]
    --> ⊢ 2 ^ up_couple_waves C.k * ↑(up_couple_waves C.k).factorial / ↑(2 * up_couple_waves C.k + 1).factorial * up_argument C.box j ^ up_couple_waves C.k * (2 * ↑(up_couple_waves C.k) + 1 + up_argument C.box j) ≤ 2 ^ up_couple_waves C.k * ↑(up_couple_waves C.k).factorial / ↑(2 * up_couple_waves C.k + 1).factorial * … ^ up_couple_waves C.k * (2 * ↑(up_couple_waves C.k) + 1 + (up_argument C.box (8 * (j / 8) + 7) + 1e-9))
    have := pos.trans_le top
    --> this : 0 < up_argument C.box (8 * (j / 8) + 7) + 1e-9
    gcongr
  -- The rounded Bessel functions are the exact coefficients of a nearby function.
  obtain ⟨G, hG, near, e⟩ :=
    exists_near_planeWave (β := C.series j) pos.le (abs_dilation_le C.page_le) hN
      (fun l hl => by
        --> l : ℕ;  hl : l < up_couple_waves C.k
        --> ⊢ |C.series j l - (2 * ↑l + 1) * bessel l (up_argument C.box j)| ≤ 1e-9
        have := abs_le.1 (C.checks.areShorts_bessel fits hl (C.sizes 0).2.2.2.1 j (by omega))
        --> this : -(0.51 / 2 ^ 31) ≤ shortValue (shortAt (fun j => up_bessel_twin (up_row 2 C.box 0 l / 2 + j)) j) - (fun j => (2 * ↑l + 1) * bessel l (up_argument C.box j) / 4) j ∧ shortValue (shortAt (fun j => up_bessel_twin (up_row 2 C.box 0 l / 2 + j)) j) - (fun j => (2 * ↑l + 1) * bessel l (up_argument C.box j) / 4) j ≤ 0.51 / 2 ^ 31
        exact abs_le.2 (by unfold series; constructor <;> linarith)) rest
  --> G : ℝ → ℂ;  hG : Continuous G
  --> near : ∀ c_1 ∈ Set.Icc (-1) 1, ‖G c_1 - cis (up_argument C.box j * up_dilation (up_anchor_node C.k) C.page * c_1)‖ ≤ up_wave_blur C.k c
  --> e : ∀ {n a b m : ℕ}, m ≤ a → m ≤ b → AreJoining n (up_couple_waves C.k) N (up_dilation (up_anchor_node C.k) C.page) a b → element G a b m = I ^ ((a + b) % 2) * ↑(gauntSum n (C.series j) (up_dilation (up_anchor_node C.k) C.page) a b m)
  refine ⟨G, hG, near, fun m a b ha hb => ?_⟩
  --> m a b : ℕ;  ha : m ≤ a;  hb : m ≤ b
  by_cases h : C.Keeps 0 a b
  --> h : C.Keeps 0 a b
  · rw [e ha hb ⟨C.joining_le h, ?_⟩, rough, Complex.ofReal_mul, mul_left_comm]
    --> ⊢ N ≤ max a b - min a b + 2 * up_joining C.k a b ∨ up_dilation (up_anchor_node C.k) C.page = 1 ∧ min a b < up_joining C.k a b
    unfold up_joining page up_anchor_node
    split_ifs
    --> h✝ : up_couple_anchor C.k = 0
    --> ⊢ N ≤ max a b - min a b + 2 * (min a b + 1) ∨ up_dilation 0 0 = 1 ∧ min a b < min a b + 1
    exacts [.inr (by simp [up_dilation]), .inl (by omega)]
  --> h : ¬C.Keeps 0 a b
  · simp [rough, product, ite_eq_right h]

/-- The error for eight wave numbers comes from the plane wave, from the degrees that are dropped,
and from rounding the products. -/
theorem formLe_chunk (hc : c < up_couple_chunks C.k) :
    FormLe 256 (∑ j ∈ range 8, fun m a b =>
        I ^ ((a + b) % 2) * C.rough (8 * c + j) m a b - C.sphere (8 * c + j) m a b)
      (up_chunk_error C.k c) := by
  have ⟨s₀, s₁⟩ := And.intro (C.sizes 0) (C.sizes 1)
  --> s₀ : up_couple_orders C.k < 64 ∧ up_couple_orders C.k ≤ up_couple_limit 0 C.k ∧ up_couple_limit 0 C.k < 128 ∧ up_couple_waves C.k ≤ 160 ∧ up_couple_chunks C.k ≤ 127
  --> s₁ : up_couple_orders C.k < 64 ∧ up_couple_orders C.k ≤ up_couple_limit 1 C.k ∧ up_couple_limit 1 C.k < 128 ∧ up_couple_waves C.k ≤ 160 ∧ up_couple_chunks C.k ≤ 127
  have unit (q l) : 0 ≤ up_shape_unit q l := mul_nonneg up_shape_norm_pos.le (by positivity)
  have units {side} (h : side < 2) : _ ≤ up_shape_units (up_couple_shape side C.k) :=
    sum_le_sum_of_subset_of_nonneg (range_mono (flag_eq_one.1 (C.has_twins h)).2.2.1)
      fun _ _ _ => unit ..
  -- On each sphere, the rounded inputs belong to a function that is near the plane wave.
  --> units : ∀ {side : ℕ}, side < 2 → ∑ i ∈ range (up_couple_limit side C.k), up_shape_unit (up_couple_shape side C.k) i ≤ up_shape_units (up_couple_shape side C.k)
  choose G hG near e using fun j (hj : j ∈ range 8) => C.exists_wave (j := 8 * c + j) hc (by grind)
  --> G : (j : ℕ) → j ∈ range 8 → ℝ → ℂ;  hG : ∀ (j : ℕ) (hj : j ∈ range 8), Continuous (G j hj)
  --> near : ∀ (j : ℕ) (hj : j ∈ range 8), ∀ z ∈ Set.Icc (-1) 1, ‖G j hj z - cis (up_argument C.box (8 * c + j) * up_dilation (up_anchor_node C.k) C.page * z)‖ ≤ up_wave_blur C.k c
  --> e : ∀ (j : ℕ) (hj : j ∈ range 8) (m a b : ℕ), m ≤ a → m ≤ b → ↑(C.product (8 * c + j) a b) * element (G j hj) a b m = I ^ ((a + b) % 2) * ↑(C.rough (8 * c + j) m a b)
  have close (j) (hj : j ∈ range 8) (a b) : |C.product (8 * c + j) a b -
      if a < up_couple_limit 0 C.k ∧ b < up_couple_limit 1 C.k ∧ min a b < up_couple_orders C.k then
        up_shape (up_couple_shape 0 C.k) a (8 * c + j) *
          up_shape (up_couple_shape 1 C.k) b (8 * c + j)
      else 0| ≤ if a < up_couple_limit 0 C.k ∧ b < up_couple_limit 1 C.k then
        up_shape_unit (up_couple_shape 0 C.k) a *
          (up_shape_unit (up_couple_shape 1 C.k) b * 7.5e-10)
        else 0 := by
    by_cases h : C.Keeps 0 a b
    --> h : C.Keeps 0 a b
    · simpa only [C.keeps_iff.1 h, and_self, ite_true, mul_assoc] using
        (C.product_spec h).2 _ (by grind)
    --> h : ¬C.Keeps 0 a b
    rw [product, ite_eq_right h,
      ite_eq_right_iff.2 (by grind [keeps_iff, up_couple_order, up_shape]), sub_self, abs_zero]
    --> ⊢ 0 ≤ if a < up_couple_limit 0 C.k ∧ b < up_couple_limit 1 C.k then up_shape_unit (up_couple_shape 0 C.k) a * (up_shape_unit (up_couple_shape 1 C.k) b * 75e-11) else 0
    exact ite_nonneg (mul_nonneg (unit ..) (mul_nonneg (unit ..) (by norm_num))) le_rfl
  -- So the errors are bounded by norms of the partial waves, which we add over the chunk.
  have each (j) (hj : j ∈ range 8) := (formLe_sub_sphereCoef (n := 256) ⟨s₀.2.1, s₁.2.1⟩ (by omega)
    (hG j hj) (near j hj) (close j hj)).congr
    (fun m a b ha hb => sub_left_inj.2 (e j hj m a b ha hb)) le_rfl
  refine (FormLe.sum each).mono ?_
  have := (norm_nonneg _).trans (near 0 (by simp) 0 (by simp))
  --> this : 0 ≤ up_wave_blur C.k c  ⊢ (long)
  replace hc := hc.trans_le (le_min_iff.1 (C.checks.couples _ C.lt).2.2.2.2.1).2
  --> hc : c < up_chunks (up_couple_shape 0 C.k)  ⊢ (long)
  simp only [sum_add_distrib, ← mul_sum _ _ (up_wave_blur ..), ← mul_sum _ _ (1 + up_wave_blur ..),
    up_chunk_error]
  gcongr _ * ?_ + _ * (?_ + ?_ + ?_ + ?_)
  --> ⊢ ∑ i ∈ range 8, waveTail 256 (fun a => up_shape (up_couple_shape 0 C.k) a (8 * c + i)) 0 * waveTail 256 (fun b => up_shape (up_couple_shape 1 C.k) b (8 * c + i)) 0 ≤ up_couple_tails C.k 0 0 c
  iterate 4 exact C.sum_tails_le hc _ _
  --> ⊢ ∑ x ∈ range 8, (∑ a ∈ range (up_couple_limit 0 C.k), up_shape_unit (up_couple_shape 0 C.k) a) * ∑ b ∈ range (up_couple_limit 1 C.k), up_shape_unit (up_couple_shape 1 C.k) b * 75e-11 ≤ 6e-9 * (up_shape_units (up_couple_shape 0 C.k) * up_shape_units (up_couple_shape 1 C.k))
  grw [← mul_le_mul (units two_pos) (units one_lt_two) (sum_nonneg fun _ _ => unit ..)
      (sum_nonneg fun _ _ => unit ..),
    sum_const, card_range, ← sum_mul]
  --> ⊢ 8 • (… * ((∑ i ∈ range (up_couple_limit 1 C.k), up_shape_unit (up_couple_shape 1 C.k) i) * 75e-11)) ≤ 6e-9 * ((∑ i ∈ range (up_couple_limit 0 C.k), up_shape_unit (up_couple_shape 0 C.k) i) * ∑ i ∈ range (up_couple_limit 1 C.k), up_shape_unit (up_couple_shape 1 C.k) i)
  exact le_of_eq (by ring)

/-! ### The whole overlap -/

/-- The exact coefficients. -/
noncomputable def exact : ℕ → ℕ → ℕ → ℂ :=
  ∑ j ∈ range (8 * up_chunks (up_couple_shape 0 C.k)), C.sphere j

/-- In the unit of the shorts, an approximation to the `exact` coefficients has a form below 1. -/
theorem formLe_of_near {A : ℕ → ℕ → ℕ → ℂ}
    (h : FormLe 256 ((64 / 31 * up_couple_norm C.k : ℂ) • A - C.exact) (up_couple_error C.k)) :
    ∃ B ≤ 0.995, FormLe 256 A B ∧
      64 / 31 * up_couple_norm C.k * B = up_couple_norm C.k + up_couple_error C.k := by
  have pos := C.norm_pos
  --> pos : 0 < up_couple_norm C.k
  have exact : FormLe 256 C.exact _ :=
    (FormLe.sum fun _ _ => formLe_sphereCoef _).mono (C.sum_tails_le_norm le_rfl)
  --> exact : FormLe 256 C.exact (up_couple_norm C.k)
  refine ⟨_, ?_,
    ((exact.add h).smul (64 / 31 * up_couple_norm C.k)⁻¹).congr (fun _ _ _ _ _ => ?_) ?_,
    mul_div_cancel₀ _ (by positivity)⟩
  --> ⊢ (up_couple_norm C.k + up_couple_error C.k) / (64 / 31 * up_couple_norm C.k) ≤ 0.995
  · exact (div_le_iff₀ (by positivity)).2 (by linarith [(C.checks.couples _ C.lt).2.2.2.2.2.2])
  --> x✝⁴ x✝³ x✝² : ℕ;  x✝¹ : x✝⁴ ≤ x✝³;  x✝ : x✝⁴ ≤ x✝²
  --> ⊢ ((64 / 31 * ↑(up_couple_norm C.k))⁻¹ • (C.exact + ((64 / 31 * ↑(up_couple_norm C.k)) • A - C.exact))) x✝⁴ x✝³ x✝² = A x✝⁴ x✝³ x✝²
  · rw [add_sub_cancel, inv_smul_smul₀ (by simp [pos.ne'])]
  --> ⊢ ‖(64 / 31 * ↑(up_couple_norm C.k))⁻¹‖ * (up_couple_norm C.k + up_couple_error C.k) ≤ (up_couple_norm C.k + up_couple_error C.k) / (64 / 31 * up_couple_norm C.k)
  · rw [norm_inv, inv_mul_eq_div]; /-> ⊢ … / ‖64 / 31 * ↑(up_couple_norm C.k)‖ ≤ … -/ simp [abs_of_pos pos]

/-- The coefficients are shorts, and their form is within `up_couple_error` of the exact one. -/
theorem coef_spec :
    (∀ m a b, C.short m a b < 2 ^ 32) ∧
    FormLe 256 ((64 / 31 * up_couple_norm C.k : ℂ) • C.coef - C.exact) (up_couple_error C.k) := by
  obtain ⟨⟨s₀, s₁⟩, pos⟩ := And.intro (And.intro (C.sizes 0) (C.sizes 1)) C.norm_pos
  --> pos : 0 < up_couple_norm C.k
  --> s₀ : up_couple_orders C.k < 64 ∧ up_couple_orders C.k ≤ up_couple_limit 0 C.k ∧ up_couple_limit 0 C.k < 128 ∧ up_couple_waves C.k ≤ 160 ∧ up_couple_chunks C.k ≤ 127
  --> s₁ : up_couple_orders C.k < 64 ∧ up_couple_orders C.k ≤ up_couple_limit 1 C.k ∧ up_couple_limit 1 C.k < 128 ∧ up_couple_waves C.k ≤ 160 ∧ up_couple_chunks C.k ≤ 127
  let y (m a b) :=
    31 / 64 / up_couple_norm C.k * ∑ j ∈ range (8 * up_couple_chunks C.k), C.rough j m a b
  let δ : ℝ := 0.0076 * (70 + up_couple_waves C.k)
  -- First round only the inputs, and omit the last chunks.
  have near : FormLe 256
      ((64 / 31 * up_couple_norm C.k : ℂ) • (fun m a b => I ^ ((a + b) % 2) * y m a b) - C.exact)
      (∑ c ∈ range (up_chunks (up_couple_shape 0 C.k)),
        if c < up_couple_chunks C.k then up_chunk_error C.k c else up_couple_tails C.k 0 0 c) := by
    obtain ⟨n, e⟩ := exists_add_of_le (le_min_iff.1 (C.checks.couples _ C.lt).2.2.2.2.1).2
    --> n : ℕ;  e : up_chunks (up_couple_shape 0 C.k) = up_couple_chunks C.k + n
    rw [exact, sum_range_chunks, e, sum_range_add, sum_range_add]
    refine ((FormLe.sum fun c hc => C.formLe_chunk (mem_range.1 hc)).add ((FormLe.sum (s := range n)
      fun c hc => (FormLe.sum (C := fun j => C.sphere _) fun j _ => formLe_sphereCoef _).mono
        (C.sum_tails_le (c := up_couple_chunks C.k + c) (by grind) 0 0)).smul (-1))).congr
      (fun m a b _ _ => ?_) (by simp [sum_ite_of_true])
    --> m a b : ℕ;  x✝¹ : m ≤ a;  x✝ : m ≤ b
    --> ⊢ ((∑ j ∈ range (up_couple_chunks C.k), ∑ j_1 ∈ range 8, fun m a b => I ^ ((a + b) % 2) * ↑(C.rough (8 * j + j_1) m a b) - C.sphere (8 * j + j_1) m a b) + -1 • ∑ j ∈ range n, ∑ j_1 ∈ range 8, C.sphere (8 * (up_couple_chunks C.k + j) + j_1)) m a b = (… - (∑ x ∈ range (up_couple_chunks C.k), ∑ j ∈ range 8, C.sphere (8 * x + j) + ∑ x ∈ range n, ∑ j ∈ range 8, C.sphere (8 * (up_couple_chunks C.k + x) + j))) m a b
    have := Complex.ofReal_ne_zero.2 pos.ne'
    --> this : ↑(up_couple_norm C.k) ≠ 0
    push_cast [y, sum_range_chunks, Pi.add_apply, Pi.sub_apply, Pi.smul_apply, Finset.sum_apply,
      sum_sub_distrib, ← mul_sum, smul_eq_mul]
    field
  -- The resulting form is bounded, hence so is each coefficient, and no sum overflows.
  obtain ⟨B, hB, small, -⟩ := C.formLe_of_near (near.mono (le_add_of_nonneg_right (by positivity)))
  --> B : ℝ;  hB : B ≤ 0.995;  small : FormLe 256 (fun m a b => I ^ ((a + b) % 2) * ↑(y m a b)) B
  have word {m a b} (h : C.Keeps m a b) : IsShort (C.short m a b) (y m a b) δ := by
    have ⟨le, k⟩ := And.intro (C.joining_le h) (C.keeps_iff.1 h)
    --> le : up_joining C.k a b ≤ (up_couple_waves C.k + 1 - (max a b - min a b)) / 2
    --> k : (m ≤ a ∧ m ≤ b) ∧ up_couple_order 0 C.k ≤ a ∧ up_couple_order 1 C.k ≤ b ∧ a < up_couple_limit 0 C.k ∧ b < up_couple_limit 1 C.k ∧ min a b < up_couple_orders C.k
    rw [short, ite_eq_left h]
    --> ⊢ IsShort (up_short_total 2 (up_joining C.k a b) (∑ j ∈ range (up_joining C.k a b), up_fix_mul (up_radial_word C.k (up_block_distance C.block) a b (max a b - min a b + 2 * j)) (up_gaunt_word (C.gauntRow m a b C.page + j)))) (y m a b) δ
    refine isShort_total (IsFixed.value fun j hj =>
      (C.isFixed_radial (C.keeps_iff.2 ⟨by simp, k.2⟩) _).mul (C.gaunt_spec h hj).1.2) ?_ ?_ ?_
    --> ⊢ ↑2 * ∑ i ∈ range (up_joining C.k a b), (31 / 128 / up_couple_norm C.k * ∑ j ∈ range (8 * up_couple_chunks C.k), C.product j a b * C.series j (max a b - min a b + 2 * i)) * ((-1) ^ ((max a b - min a b + 2 * i) / 2) * Math.gaunt (up_dilation (up_anchor_node C.k) C.page) a b m (max a b - min a b + 2 * i)) = y m a b
    · simp only [y, rough, gauntSum, mul_sum, sum_mul]
      exact sum_comm.trans (sum_congr rfl fun _ _ => sum_congr rfl fun _ _ => by ring)
    --> ⊢ |y m a b| ≤ 0.999
    · simpa using (small.entry ⟨k.1.1, by omega⟩ ⟨k.1.2, by omega⟩).trans
        (hB.trans (c := 0.999) (by norm_num))
    --> ⊢ 1 / 2 + 2 ^ 31 * (↑2 * (↑(up_joining C.k a b) * (5120 + 2801 + 3) / 2 ^ 51)) ≤ δ ∧ δ ≤ 1000
    · have : 2 * up_joining C.k a b ≤ up_couple_waves C.k + 1 ∧ up_couple_waves C.k ≤ 160 := by
        omega
      rify [δ] at this ⊢
      --> this : 2 * ↑(up_joining C.k a b) ≤ ↑(up_couple_waves C.k) + 1 ∧ ↑(up_couple_waves C.k) ≤ 160
      --> ⊢ 1 / 2 + 2 ^ 31 * (2 * …) ≤ 76e-4 * (70 + ↑(up_couple_waves C.k)) ∧ 76e-4 * (70 + ↑(up_couple_waves C.k)) ≤ 1000
      constructor <;> linarith [(up_couple_waves C.k).cast_nonneg (α := ℝ)]
  -- It remains to round the results.
  have rounding :=
    formLe_of_entries (n := 256) (L := up_couple_limit 0 C.k) (L' := up_couple_limit 1 C.k)
      (C := fun m a b => I ^ ((a + b) % 2) * (shortValue (C.short m a b) - y m a b : ℝ))
      (p := fun _ => 1) (q := fun _ => δ / 2 ^ 31) (by omega) fun m a b ha hb => by
        --> m a b : ℕ;  ha : m ≤ a;  hb : m ≤ b
        --> ⊢ ‖I ^ ((a + b) % 2) * ↑(shortValue (C.short m a b) - y m a b)‖ ≤ if a < up_couple_limit 0 C.k ∧ b < up_couple_limit 1 C.k then 1 * (δ / 2 ^ 31) else 0
        by_cases h : C.Keeps m a b
        --> h : C.Keeps m a b
        · simpa [C.keeps_iff.1 h, -Complex.ofReal_sub] using (word h).2
        --> h : ¬C.Keeps m a b
        have h₀ : ¬C.Keeps 0 a b := by omega
        exact le_of_eq_of_le (b := 0)
          (by norm_num [y, rough, product, short, ite_eq_right h, ite_eq_right h₀, shortValue])
          (by positivity)
  --> rounding : FormLe 256 (fun m a b => I ^ ((a + b) % 2) * ↑(shortValue (C.short m a b) - y m a b)) ((∑ a ∈ range (up_couple_limit 0 C.k), 1) * ∑ b ∈ range (up_couple_limit 1 C.k), δ / 2 ^ 31)
  refine ⟨fun m a b => ?_, (near.add (rounding.smul (64 / 31 * up_couple_norm C.k))).congr
    (fun m a b _ _ => by simp [coef]; ring) (add_le_add le_rfl ?_)⟩
  --> m a b : ℕ  ⊢ C.short m a b < 2 ^ 32
  · by_cases h : C.Keeps m a b
    --> h : C.Keeps m a b
    exacts [(word h).1, (ite_eq_right h).trans_lt (by simp)]
  --> ⊢ ‖64 / 31 * ↑(up_couple_norm C.k)‖ * ((∑ a ∈ range (up_couple_limit 0 C.k), 1) * ∑ b ∈ range (up_couple_limit 1 C.k), δ / 2 ^ 31) ≤ 74e-13 * up_couple_norm C.k * ↑(up_couple_limit 0 C.k * up_couple_limit 1 C.k * (70 + up_couple_waves C.k))
  · simp [δ, abs_of_pos pos]
    --> ⊢ 64 / 31 * up_couple_norm C.k * (↑(up_couple_limit 0 C.k) * (↑(up_couple_limit 1 C.k) * (76e-4 * (70 + ↑(up_couple_waves C.k)) / 2 ^ 31))) ≤ 74e-13 * up_couple_norm C.k * (↑(up_couple_limit 0 C.k) * ↑(up_couple_limit 1 C.k) * (70 + ↑(up_couple_waves C.k)))
    linarith [show 0 ≤ up_couple_norm C.k *
        (up_couple_limit 0 C.k * up_couple_limit 1 C.k * (70 + up_couple_waves C.k)) by positivity]

end Couple

end Jellium.TwoSided

end Jellium.Upper.TwoSided.Overlaps.Couples

section Jellium.Upper.TwoSided.Overlaps.Layout

/-!
# The first stages of a job

We give names to the first tables inside `up_job_bound`, and find each couple in them. Its
coefficients are alternately real and imaginary, so the first tilt needs two real dot products.

`Stages.py` lists the stages, and the result is `Couple.norm_once_sub_le`.
-/

open Finset Real Jellium.Math Numerics Jellium.Dipoles
open Complex (I)
open scoped Shortcuts

namespace Jellium.TwoSided

variable {a b c i j k l m s t job : ℕ}

/-- The three fields of a task. -/
theorem up_task_spec (h : a < 2 ^ 32 ∧ b < 128) :
    up_low (up_task a b c) = a ∧
    up_task_count (up_task a b c) = b ∧ up_task_source (up_task a b c) = c := by
  unfold up_low up_task_count up_task_source up_task up_twin; /-> ⊢ (a + 4294967296 * (b + 128 * c)) % 4294967296 = a ∧ (a + 4294967296 * (b + 128 * c)) / 4294967296 % 128 = b ∧ (a + 4294967296 * (b + 128 * c)) / 549755813888 = c -/ omega

/-- The number of a cell in a stage gives back its box and its indices. -/
theorem up_stage_address_row (hk : up_stage_first job s ≤ k ∧ k < up_stage_first (job + 1) s)
    (e : up_stage_sides (6 * k + s) = up_place 0 a b c)
    (h : i < a ∧ j < b ∧ l < c ∧ a + b + c < 4096) :
    up_stage_row job s k i j + l < up_stage_cells job s ∧
    IsAddress (up_stage_address job s (up_stage_row job s k i j + l)) k i j l := by
  let sides (k) := up_stage_sides (6 * k + s)
  have R : IsRagged (up_at_layer ∘ sides) (up_at_row ∘ sides) (up_at_cell ∘ sides)
      (fun k => up_stage_start (6 * k + s)) (up_stage_box · · s) :=
    ⟨fun _ => by rw [up_stage_start, mul_add, add_right_comm]; /-> ⊢ (if 6 * x✝ + s + 6 * 1 < 6 then 0 else up_stage_start (6 * x✝ + s + 6 * 1 - 6) + up_at_layer (up_stage_sides (6 * x✝ + s + 6 * 1 - 6)) * up_at_row (up_stage_sides (6 * x✝ + s + 6 * 1 - 6)) * up_at_cell (up_stage_sides (6 * x✝ + s + 6 * 1 - 6))) = up_stage_start (6 * x✝ + s) + (up_at_layer ∘ sides) x✝ * (up_at_row ∘ sides) x✝ * (up_at_cell ∘ sides) x✝ -/ simp [sides],
      fun _ _ _ => up_stage_box.eq_1 ..⟩
  obtain ⟨-, rfl, rfl, rfl⟩ : IsAddress (up_stage_sides _) 0 a b c := e ▸ isAddress_place h.2.2.2
  --> e : up_stage_sides (6 * k + s) = up_place 0 (up_at_layer (up_stage_sides (6 * k + s))) (up_at_row (up_stage_sides (6 * k + s))) (up_at_cell (up_stage_sides (6 * k + s)))
  --> h : i < up_at_layer (up_stage_sides (6 * k + s)) ∧ j < up_at_row (up_stage_sides (6 * k + s)) ∧ l < up_at_cell (up_stage_sides (6 * k + s)) ∧ up_at_layer (up_stage_sides (6 * k + s)) + up_at_row (up_stage_sides (6 * k + s)) + up_at_cell (up_stage_sides (6 * k + s)) < 4096
  obtain ⟨lt, e⟩ := R.locate (p := up_stage_row job s k i j + l) hk h.1 h.2.1 h.2.2.1 rfl
  --> lt : up_stage_row job s k i j + l < up_stage_start (6 * up_stage_first (job + 1) s + s) - up_stage_start (6 * up_stage_first job s + s)
  --> e : up_stage_box (up_stage_first (job + 1) s - up_stage_first job s) (up_stage_first job s) s (up_stage_start (6 * up_stage_first job s + s) + (up_stage_row job s k i j + l)) = k ∧ ∀ (box : ℕ), up_unravel box (up_stage_start (6 * up_stage_first job s + s) + (up_stage_row job s k i j + l) - up_stage_start (6 * k + s)) ((up_at_row ∘ sides) k) ((up_at_cell ∘ sides) k) = up_place box i j l
  simp only [Function.comp, sides] at e
  --> e : … ∧ ∀ (box : ℕ), up_unravel box … (up_at_row (up_stage_sides (6 * k + s))) (up_at_cell (up_stage_sides (6 * k + s))) = up_place box i j l
  simp only [up_stage_address, e]
  --> ⊢ up_stage_row job s k i j + l < up_stage_cells job s ∧ IsAddress (up_place k i j l) k i j l
  exact ⟨Nat.lt_add_right _ lt, isAddress_place (by omega)⟩

/-- The function `gaunt_sum` of `up_job_bound`, for task `p` in block `x`. -/
noncomputable def cellShort (job x p : ℕ) : ℕ :=
  let task := up_gaunt_task job (up_stage_address job 2 (p / 4)) (p % 4)
  let radial (s j : ℕ) := up_integral (up_stage_address job s (up_task_source task + j))
  up_short_total 2 (up_task_count task) (∑ j ∈ range (up_task_count task),
    up_fix_mul (if up_low task % 64 = 0 then radial 0 j (up_block_distance x) else radial 1 j 0)
      (up_gaunt_word
        (up_low task / 64 + up_distance_node (up_block_distance x) * (up_low task % 64) + j)))

/-- The table `coefficient` of `up_job_bound`. A twin holds two degrees of the same parity. -/
noncomputable def cellTwin (job x p : ℕ) : ℕ :=
  up_twin (cellShort job x (2 * p - p % 2)) (cellShort job x (2 * p - p % 2 + 2))

/-- The table `once` of `up_job_bound`, for the first tilt `i`. A twin holds a real and an imaginary
part. -/
noncomputable def onceTwin (job x i p : ℕ) : ℕ :=
  let task := up_tilt_task job (up_stage_address job 3 p)
  let part (odd : ℕ) := twinDot ((up_task_count task + 3 - odd) / 4)
    (fun j => cellTwin job x (up_task_source task + odd + 2 * j))
    fun j => up_wigner_twin (up_page (up_block_rule x 0) i + 2 * (up_low task / 2) + odd + 2 * j)
  up_twin (part (up_low task % 2)) (part (1 - up_low task % 2))

/-- The partial waves of shape `q`, as a cosine or sine. -/
noncomputable def shapeWave (q t : ℕ) : ℕ → Space → ℝ :=
  wave (up_shape_order q) t (up_shape_size q) (up_shape q)

namespace Couple

variable (C : Couple)

/-- Wigner's matrix for the first tilt, with the signs of the opposite direction. -/
noncomputable def tilt (t i m a : ℕ) : ℝ :=
  tiltMatrix (up_couple_order 0 C.k) t (up_node (up_block_rule C.block 0) i) m a * (-1) ^ a

theorem isTilt (ht : t < 2) (i : ℕ) : IsTilt (C.tilt t i) := (isTilt_tiltMatrix ht ..).mul (by simp)

/-- The overlap of two shapes, in the order in which the checker sums it. -/
theorem waveOverlap_eq {t' : ℕ} (ht : t < 2) (ht' : t' < 2) (i : ℕ) (c φ : ℝ) :
    letI q := (up_couple_shape · C.k)
    waveOverlap (up_ladder_size (up_shape_ladder (q 0))) (up_rung (up_shape_ladder (q 0)))
        (place (up_distance (up_block_distance C.block)) (up_node (up_block_rule C.block 0) i) 0)
        (place 0 c φ) (shapeWave (q 0) t) (shapeWave (q 1) t') =
      tiltTwice 256
        (fun m b => tiltMatrix (up_couple_order 1 C.k) t' c m b * cos (m * φ - (t - t') * (π / 2)))
        (tiltOnce 256 (C.tilt t i) C.exact) := by
  have zero (q a) (h : a ≥ up_shape_size q) : up_shape q a = 0 :=
    funext fun _ => ite_eq_right (by omega)
  refine (waveOverlap_eq_form ht ht' ⟨(C.has_tails two_pos).1, (C.has_tails one_lt_two).1⟩ (zero _)
    (zero _) ..).trans
    (congrArg _ (congrArg _ (sum_subset_zero_on_sdiff (range_mono (by simp only [up_chunks]; /-> ⊢ up_ladder_size (up_shape_ladder (up_couple_shape 0 C.k)) ≤ 8 * ((up_ladder_size (up_shape_ladder (up_couple_shape 0 C.k)) + 7) / 8) -/ omega))
      (fun j hj => ?_) fun j hj => congrArg _ ?_)))
  --> j : ℕ
  --> hj : j ∈ range (8 * up_chunks (up_couple_shape 0 C.k)) \ range (up_ladder_size (up_shape_ladder ((fun x => up_couple_shape x C.k) 0)))
  --> ⊢ C.sphere j = 0
  · ext
    --> ⊢ C.sphere j x✝² x✝¹ x✝ = 0 x✝² x✝¹ x✝
    simp [sphere, sphereCoef, up_shape, mem_range.not.1 (mem_sdiff.1 hj).2]
  --> j : ℕ;  hj : j ∈ range (up_ladder_size (up_shape_ladder ((fun x => up_couple_shape x C.k) 0)))
  --> ⊢ up_rung … j * up_distance (up_block_distance C.block) = up_argument C.box j * up_dilation (up_anchor_node C.k) C.page
  have ⟨same, _⟩ := flag_eq_one.1 C.ready
  --> same : up_couple_anchor C.k = 0 ∨ up_distance_node (up_block_distance C.block) ≤ up_anchor_node C.k ∧ up_distance_spacing (up_block_distance C.block) = up_distance_spacing (up_couple_anchor C.k - 1)
  --> right✝ : up_fits 2 (up_couple_box C.k (up_block_distance C.block)) 1 (up_couple_waves C.k) (8 * up_couple_chunks C.k) = 1 ∧ ∏ t ∈ range (up_couple_copies C.k), up_wigner_ready (up_block_rule C.block 0) 0 (2 * up_couple_order 0 C.k + t) (up_couple_orders C.k) (up_couple_limit 0 C.k) = 1
  simp only [up_argument, box, up_couple_box, mul_comm 8,
    digits_spec (C.checks.couples _ C.lt).2.2.2.1,
    min_eq_left (Nat.le_sub_one_of_lt (mem_range.1 hj)), up_anchor_node, page, up_dilation]
  --> ⊢ up_rung (up_shape_ladder (up_couple_shape 0 C.k)) j * … = up_rung (up_shape_ladder (up_couple_shape 0 C.k)) j * up_distance (if up_couple_anchor C.k = 0 then up_block_distance C.block else up_couple_anchor C.k - 1) * ((↑(if up_couple_anchor C.k = 0 then 0 else up_distance_node (up_block_distance C.block)) + 1 / 2) / (↑(if up_couple_anchor C.k = 0 then 0 else up_distance_node (up_couple_anchor C.k - 1)) + 1 / 2))
  split_ifs with h
  --> h : up_couple_anchor C.k = 0
  --> ⊢ … = … * up_distance (up_block_distance C.block) * ((↑0 + 1 / 2) / (↑0 + 1 / 2))
  · simp
  --> h : ¬up_couple_anchor C.k = 0
  --> ⊢ … = … * up_distance (up_couple_anchor C.k - 1) * ((↑(up_distance_node (up_block_distance C.block)) + 1 / 2) / (↑(up_distance_node (up_couple_anchor C.k - 1)) + 1 / 2))
  · simp only [up_distance, up_mid, (same.resolve_left h).2]; /-> ⊢ … * (up_spacing (up_distance_spacing (up_couple_anchor C.k - 1)) * (1 / 2 + …)) = up_rung (up_shape_ladder (up_couple_shape 0 C.k)) j * (up_spacing (up_distance_spacing (up_couple_anchor C.k - 1)) * (1 / 2 + …)) * ((↑(up_distance_node (up_block_distance C.block)) + 1 / 2) / (↑(up_distance_node (up_couple_anchor C.k - 1)) + 1 / 2)) -/ field

theorem shortValue_eq_zero (h : ¬C.Keeps m a b) : shortValue (C.short m a b) = 0 := by
  norm_num [short, ite_eq_right h, shortValue]

theorem once_eq_zero (ht : t < 2)
    (h : m < t ∨ up_couple_orders C.k ≤ m ∨ up_couple_limit 1 C.k ≤ b) :
    tiltOnce 256 (C.tilt t i) C.coef m b = 0 := by
  refine (tiltOnce_apply ..).trans (sum_eq_zero fun a _ => ?_)
  --> a : ℕ;  x✝ : a ∈ range 256  ⊢ C.coef m a b * ↑(C.tilt t i m a) = 0
  obtain h | h := h
  --> h : m < t
  · simp [show m = 0 ∧ t = 1 by omega, tilt, tiltMatrix, wigner_eq_zero]
  --> h : up_couple_orders C.k ≤ m ∨ up_couple_limit 1 C.k ≤ b
  · simp [coef, C.shortValue_eq_zero (m := m) (a := a) (b := b) (by rw [keeps_iff]; /-> ⊢ ¬((m ≤ a ∧ m ≤ b) ∧ up_couple_order 0 C.k ≤ a ∧ up_couple_order 1 C.k ≤ b ∧ a < up_couple_limit 0 C.k ∧ b < up_couple_limit 1 C.k ∧ min a b < up_couple_orders C.k) -/ omega)]

/-- Coefficients of one parity have the same phase, so the form bounds the sum of their moduli. -/
theorem sum_abs_le (ha : m ≤ a ∧ a < 128) (hb : m ≤ b ∧ b < 256) :
    ∑ j ∈ range 64, |shortValue (C.short m (a + 2 * j) b)| ≤ 0.995 := by
  obtain ⟨B, le, small, -⟩ := C.formLe_of_near C.coef_spec.2
  --> B : ℝ;  le : B ≤ 0.995;  small : FormLe 256 C.coef B
  have := (small.row (s := (range 64).image (a + 2 * ·)) hb (by grind)
    (r := fun a => if shortValue (C.short m a b) < 0 then -1 else 1) (by grind)).trans le
  --> this : ‖∑ a ∈ image (fun x => a + 2 * x) (range 64), C.coef m a b * ↑(if shortValue (C.short m a b) < 0 then -1 else 1)‖ ≤ 0.995
  have e (j) : (a + 2 * j + b) % 2 = (a + b) % 2 := by omega
  rw [sum_image fun _ _ _ _ => by simp] at this
  --> this : ‖∑ x ∈ range 64, C.coef m (a + 2 * x) b * ↑(if shortValue (C.short m (a + 2 * x) b) < 0 then -1 else 1)‖ ≤ 0.995
  simp only [coef, e, mul_assoc, ← mul_sum, ← Complex.ofReal_mul, ← Complex.ofReal_sum, norm_mul,
    norm_pow, Complex.norm_I, one_pow, one_mul, Complex.norm_real] at this
  --> this : ‖∑ i ∈ range 64, shortValue (C.short m (a + 2 * i) b) * if shortValue (C.short m (a + 2 * i) b) < 0 then -1 else 1‖ ≤ 0.995
  exact le_of_eq_of_le (sum_congr rfl (by clear * -; grind)) (le_of_abs_le this)

variable (mem : up_first_couple job ≤ C.k ∧ C.k < up_first_couple (job + 1))
include mem

/-- Where the cells of a couple are stored. -/
theorem address (hs : s < 4) (e : up_couple_sides s C.k = up_place 0 a b c)
    (h : i < a ∧ j < b ∧ l < c ∧ a + b + c < 4096) :
    IsAddress (up_stage_address job s (up_stage_row job s C.k i j + l)) C.k i j l :=
  have lt : s < 6 := by omega
  (up_stage_address_row (by simpa [up_stage_first, hs])
    (by simpa only [up_stage_sides, mul_comm 6, digits_spec lt, hs, C.lt, ite_true]) h).2

/-- Where the radial sums of a couple are stored. -/
theorem integral_eq (e : up_couple_order 1 C.k + l = b) (h : C.Keeps m a b)
    (hj : j < up_joining C.k a b) :
    up_integral (up_stage_address job (up_radial_stage C.k)
        (up_stage_row job (up_radial_stage C.k) C.k (a - up_couple_order 0 C.k) l + j)) i =
      up_radial_word C.k i a b (max a b - min a b + 2 * j) := by
  obtain ⟨-, le, -, ha, hb, low⟩ := C.keeps_iff.1 h
  --> le : up_couple_order 0 C.k ≤ a;  ha : a < up_couple_limit 0 C.k;  hb : b < up_couple_limit 1 C.k
  --> low : min a b < up_couple_orders C.k
  have := C.address mem (s := up_radial_stage C.k) (i := a - up_couple_order 0 C.k) (j := l)
    (l := j) (min_lt_of_right_lt (by simp)) (ite_eq_left rfl)
    ⟨Nat.sub_lt_sub_right le ha, Nat.lt_sub_iff_add_lt'.2 (e ▸ hb),
      hj.trans_le (C.joining_mono (Nat.le_sub_one_of_lt low)), by
        --> ⊢ up_couple_degrees 0 C.k + up_couple_degrees 1 C.k + up_joining C.k (up_couple_orders C.k - 1) (up_couple_orders C.k - 1) < 4096
        have := And.intro (C.sizes 0) (C.sizes 1)
        --> this : (up_couple_orders C.k < 64 ∧ up_couple_orders C.k ≤ up_couple_limit 0 C.k ∧ up_couple_limit 0 C.k < 128 ∧ up_couple_waves C.k ≤ 160 ∧ up_couple_chunks C.k ≤ 127) ∧ up_couple_orders C.k < 64 ∧ up_couple_orders C.k ≤ up_couple_limit 1 C.k ∧ up_couple_limit 1 C.k < 128 ∧ up_couple_waves C.k ≤ 160 ∧ up_couple_chunks C.k ≤ 127
        simp only [up_couple_degrees, up_joining, min_self, max_self, Nat.sub_self]
        --> ⊢ (up_couple_limit 0 C.k - up_couple_order 0 C.k + (up_couple_limit 1 C.k - up_couple_order 1 C.k) + if up_couple_anchor C.k = 0 then up_couple_orders C.k - 1 + 1 else (up_couple_waves C.k + 1 - 0) / 2) < 4096
        clear * - this
        split_ifs <;> omega⟩
  --> this : IsAddress (up_stage_address job (up_radial_stage C.k) (up_stage_row job (up_radial_stage C.k) C.k (a - up_couple_order 0 C.k) l + j)) C.k (a - up_couple_order 0 C.k) l j
  simp only [up_integral, this, Nat.add_sub_cancel' le, e, hj, h.2.1, and_self, ite_true]

/-- Once its packed addresses are decoded, a task computes the Gaunt sum of its couple. -/
theorem cellShort_eq (e : up_couple_order 1 C.k + l = b) (hb : m ≤ b ∧ b < up_couple_limit 1 C.k)
    (hm : m < up_couple_orders C.k) (hc : c / 4 < (up_couple_degrees 0 C.k + 3) / 4) :
    cellShort job C.block (4 * up_stage_row job 2 C.k m l + c) =
      C.short m (max m (up_couple_order 0 C.k) + c) b := by
  have := C.address mem (s := 2) (j := l) (by simp)
    ((ite_eq_right (by grind [up_radial_stage])).trans (ite_eq_left rfl))
    ⟨hm, by grind [up_couple_degrees], hc, by grind [up_couple_degrees, C.sizes 0, C.sizes 1]⟩
  --> this : IsAddress (up_stage_address job 2 (up_stage_row job 2 C.k m l + c / 4)) C.k m l (c / 4)
  unfold cellShort
  generalize ht : up_gaunt_task .. = task
  --> task : ℕ
  --> ht : up_gaunt_task job (up_stage_address job 2 ((4 * up_stage_row job 2 C.k m l + c) / 4)) ((4 * up_stage_row job 2 C.k m l + c) % 4) = task
  --> ⊢ (have task := task; have radial := fun s j => up_integral (up_stage_address job s (up_task_source task + j)); up_short_total 2 (up_task_count task) (∑ j ∈ range (up_task_count task), up_fix_mul (if up_low task % 64 = 0 then radial 0 j (up_block_distance C.block) else radial 1 j 0) (up_gaunt_word (up_low task / 64 + up_distance_node (up_block_distance C.block) * (up_low task % 64) + j)))) = …
  simp only [up_gaunt_task, Nat.mul_add_div four_pos, Nat.mul_add_mod, this, Nat.div_add_mod,
    e] at ht
  generalize ha : max m _ + c = a at ht
  --> a : ℕ;  ha : max m (up_couple_order 0 C.k) + c = a
  --> ht : (if m ≤ b ∧ a < up_degree_limit C.k b ∧ 0 < up_joining C.k a b then up_task (64 * up_gaunt_row (up_anchor_node C.k) 0 a b m + up_radial_stage C.k * up_box 5 (64 * up_anchor_node C.k + min a b) 2) (up_joining C.k a b) (up_stage_row job (up_radial_stage C.k) C.k (a - up_couple_order 0 C.k) l) else 0) = task
  --> ⊢ … = C.short m a b
  clear this hc
  -- An empty task belongs to a pair of degrees that contributes nothing.
  split_ifs at ht with h <;> subst ht
  swap
  --> h : ¬(m ≤ b ∧ a < up_degree_limit C.k b ∧ 0 < up_joining C.k a b)
  --> ⊢ (have task := 0; …) = C.short m a b
  · by_cases keeps : C.Keeps m a b
    --> keeps : C.Keeps m a b
    · simp [short, show up_joining C.k a b = 0 by omega, up_task_count, up_short_total]
    --> keeps : ¬C.Keeps m a b
    · simp [short, ite_eq_right keeps, up_task_count, up_short_total]
  -- Otherwise it points to a row of Gaunt's coefficients, and to a row of radial sums.
  --> h : m ≤ b ∧ a < up_degree_limit C.k b ∧ 0 < up_joining C.k a b
  --> ⊢ (have task := up_task (64 * up_gaunt_row (up_anchor_node C.k) 0 a b m + up_radial_stage C.k * up_box 5 (64 * up_anchor_node C.k + min a b) 2) (up_joining C.k a b) (up_stage_row job (up_radial_stage C.k) C.k (a - up_couple_order 0 C.k) l); …) = C.short m a b
  have keeps : C.Keeps m a b := by omega
  obtain ⟨⟨lt, -⟩, width⟩ := C.gaunt_spec keeps (Nat.sub_one_lt_of_lt h.2.2)
  --> width : up_box 5 (64 * up_anchor_node C.k + min a b) 2 ∈ Ioo (up_joining C.k a b - 1) 64
  --> lt : C.gauntRow m a b C.page + (up_joining C.k a b - 1) < 2 ^ 26
  have row (i) : C.gauntRow m a b i =
      C.gauntRow m a b 0 + i * up_box 5 (64 * up_anchor_node C.k + min a b) 2 := by
    simp only [gauntRow, up_gaunt_row, up_row, up_box]; ring
  rw [row] at lt
  --> lt : C.gauntRow m a b 0 + C.page * up_box 5 (64 * up_anchor_node C.k + min a b) 2 + (up_joining C.k a b - 1) < 2 ^ 26
  rw [short, ite_eq_left keeps, row, ← gauntRow]
  --> ⊢ (have task := up_task (64 * C.gauntRow m a b 0 + …) (up_joining C.k a b) …; …) = up_short_total 2 (up_joining C.k a b) (∑ j ∈ range (up_joining C.k a b), up_fix_mul (up_radial_word C.k (up_block_distance C.block) a b (max a b - min a b + 2 * j)) (up_gaunt_word (C.gauntRow m a b 0 + C.page * up_box 5 (64 * up_anchor_node C.k + min a b) 2 + j)))
  generalize up_box 5 _ 2 = w, C.gauntRow m a b 0 = r at lt width
  --> w r : ℕ;  lt : r + C.page * w + (up_joining C.k a b - 1) < 2 ^ 26
  --> width : w ∈ Ioo (up_joining C.k a b - 1) 64
  --> ⊢ (have task := up_task (64 * r + up_radial_stage C.k * w) (up_joining C.k a b) …; …) = up_short_total 2 (up_joining C.k a b) (∑ j ∈ range (up_joining C.k a b), up_fix_mul … (up_gaunt_word (r + C.page * w + j)))
  rw [mem_Ioo] at width
  --> width : up_joining C.k a b - 1 < w ∧ w < 64
  have step : up_radial_stage C.k * w < 64 :=
    (mul_le_of_le_one_left' (min_le_right ..)).trans_lt width.2
  simp only [mul_comm 64, digits_spec step,
    up_task_spec (a := r * 64 + up_radial_stage C.k * w) (b := up_joining C.k a b) (by omega)]
  refine congrArg _ (sum_congr rfl fun j hj => ?_)
  --> j : ℕ;  hj : j ∈ range (up_joining C.k a b)
  --> ⊢ up_fix_mul (if up_radial_stage C.k * w = 0 then up_integral (up_stage_address job 0 (up_stage_row job (up_radial_stage C.k) C.k (a - up_couple_order 0 C.k) l + j)) (up_block_distance C.block) else up_integral (up_stage_address job 1 (up_stage_row job (up_radial_stage C.k) C.k (a - up_couple_order 0 C.k) l + j)) 0) (up_gaunt_word (r + … * (up_radial_stage C.k * w) + j)) = …
  have eq (i) := C.integral_eq (i := i) mem e keeps (mem_range.1 hj)
  -- A couple with an anchor shares its radial sums among the distances.
  --> eq : ∀ (i : ℕ), up_integral (up_stage_address job (up_radial_stage C.k) (up_stage_row job (up_radial_stage C.k) C.k (a - up_couple_order 0 C.k) l + j)) i = up_radial_word C.k i a b (max a b - min a b + 2 * j)
  by_cases anchor : up_couple_anchor C.k = 0
  --> anchor : up_couple_anchor C.k = 0
  · simp [← eq, up_radial_stage, page, anchor]
  --> anchor : ¬up_couple_anchor C.k = 0
  rw [show up_radial_stage C.k = 1 from min_eq_right (by omega)] at eq ⊢
  --> eq : ∀ (i : ℕ), up_integral (up_stage_address job 1 (up_stage_row job 1 C.k (a - up_couple_order 0 C.k) l + j)) i = …
  --> ⊢ up_fix_mul (if 1 * w = 0 then up_integral (up_stage_address job 0 (up_stage_row job 1 C.k (a - up_couple_order 0 C.k) l + j)) (up_block_distance C.block) else up_integral (up_stage_address job 1 (up_stage_row job 1 C.k (a - up_couple_order 0 C.k) l + j)) 0) (up_gaunt_word (r + … * (1 * w) + j)) = …
  rw [one_mul, ite_eq_right (by omega), eq, page, ite_eq_right anchor]
  --> ⊢ up_fix_mul (up_radial_word C.k 0 a b (max a b - min a b + 2 * j)) (up_gaunt_word (r + … * w + j)) = up_fix_mul … (up_gaunt_word (r + up_distance_node (up_block_distance C.block) * w + j))
  unfold up_radial_word up_couple_box
  rw [ite_eq_right anchor, ite_eq_right anchor]

/-- The sums over the first degree. -/
theorem norm_once_sub_le (page : HasPage (up_block_rule C.block 0) 0 i)
    (ht : t < up_couple_copies C.k) (e : up_couple_order 1 C.k + l = b)
    (hb : m ≤ b ∧ b < up_couple_limit 1 C.k) (hm : t ≤ m ∧ m < up_couple_orders C.k) :
    ‖tiltOnce 256 (C.tilt t i) C.coef m b -
      twinValue (onceTwin job C.block i (up_stage_row job 3 C.k t m + l))‖ ≤ 2.25 / 2 ^ 31 := by
  have ready := prod_eq_one_iff.1 (flag_eq_one.1 C.ready).2.2 t (mem_range.2 ht)
  --> ready : up_wigner_ready (up_block_rule C.block 0) 0 (2 * up_couple_order 0 C.k + t) (up_couple_orders C.k) (up_couple_limit 0 C.k) = 1
  obtain ⟨⟨kind, -⟩, lt⟩ := And.intro (flag_eq_one.1 ready) (wigner_row_lt ready hm.2)
  --> lt : up_row 7 (2 * (2 * up_couple_order 0 C.k + t) + 0) 0 m < 2 ^ 26
  --> kind : 2 * up_couple_order 0 C.k + t < 64
  obtain ⟨⟨_, _, _, -⟩, -, -, _, -⟩ := And.intro (C.sizes 0) (C.sizes 1)
  --> left✝³ : up_couple_orders C.k < 64;  left✝² : up_couple_orders C.k ≤ up_couple_limit 0 C.k
  --> left✝¹ : up_couple_limit 0 C.k < 128;  left✝ : up_couple_limit 1 C.k < 128
  have two : up_couple_copies C.k ≤ 2 := min_le_right ..
  have limit : up_degree_limit C.k b ≤ up_couple_limit 0 C.k := by grind [up_degree_limit]
  have := C.address mem (s := 3) (l := l) (by simp) (ite_eq_right (by grind [up_radial_stage]))
    ⟨ht, hm.2, by unfold up_couple_degrees; /-> ⊢ l < up_couple_limit 1 C.k - up_couple_order 1 C.k ∧ up_couple_copies C.k + up_couple_orders C.k + (up_couple_limit 1 C.k - up_couple_order 1 C.k) < 4096 -/ omega⟩
  -- The task points to a row of coefficients, and to a row of Wigner's matrix.
  --> this : IsAddress (up_stage_address job 3 (up_stage_row job 3 C.k t m + l)) C.k t m l
  have cells (c) := C.cellShort_eq (c := c) mem e hb hm.2
  --> cells : ∀ (c : ℕ), c / 4 < (up_couple_degrees 0 C.k + 3) / 4 → cellShort job C.block (4 * up_stage_row job 2 C.k m l + c) = C.short m (max m (up_couple_order 0 C.k) + c) b
  have factors {c n} := C.checks.areShorts_wigner (c := c) (n := n) page ready hm.2
  simp only [show (2 * up_couple_order 0 C.k + t) / 2 = up_couple_order 0 C.k ∧
        (2 * up_couple_order 0 C.k + t) % 2 = t by omega,
    Nat.sub_zero, mul_one, add_zero] at factors lt
  --> lt : up_row 7 (2 * (2 * up_couple_order 0 C.k + t)) 0 m < 2 ^ 26
  simp only [onceTwin, up_tilt_task, this, e, hm, hb, and_self, ite_true]
  clear this mem
  generalize ha : max m (up_couple_order 0 C.k) = a, up_row 7 _ 0 m = r at cells factors lt
  -- Even and odd degrees make two real dot products.
  --> a r : ℕ;  ha : max m (up_couple_order 0 C.k) = a;  cells : ∀ (c : ℕ), … → … = C.short m (a + c) b
  --> factors : ∀ {c n : ℕ}, c < 2 → (∀ j < n, a + (c + 2 * j) < up_couple_limit 0 C.k) → AreShorts (fun j => up_wigner_twin (up_page (up_block_rule C.block 0) i + 2 * r + c + 2 * j)) n (fun j => tiltMatrix (up_couple_order 0 C.k) t (up_node (up_block_rule C.block 0) i) m (a + (c + 2 * j)) * (-1) ^ (a + (c + 2 * j))) 1
  --> lt : r < 2 ^ 26  ⊢ (long)
  have part {c} (hc : c < 2) := isShort_twinDot (n := (up_degree_limit C.k b - a + 3 - c) / 4)
    (c := (up_degree_limit C.k b - a + 1 - c) / 2)
    (f := fun j => cellTwin job C.block (2 * up_stage_row job 2 C.k m l + c + 2 * j))
    (areShorts_twin (fun j _ => ⟨C.coef_spec.1 m (a + c + 2 * j) b, by simp⟩) fun j hj => by
      --> c : ℕ;  hc : c < 2;  j : ℕ;  hj : 2 * j < 2 * ((up_degree_limit C.k b - a + 3 - c) / 4)
      --> ⊢ cellTwin job C.block (2 * up_stage_row job 2 C.k m l + c + 2 * j) = up_twin (C.short m (a + c + 2 * (2 * j)) b) (C.short m (a + c + 2 * (2 * j + 1)) b)
      rw [add_assoc a, add_assoc a, ← cells, ← cells]
      --> ⊢ … = up_twin (cellShort job C.block (4 * up_stage_row job 2 C.k m l + (c + 2 * (2 * j)))) (cellShort job C.block (4 * up_stage_row job 2 C.k m l + (c + 2 * (2 * j + 1))))
      · unfold cellTwin; generalize cellShort job C.block = f, up_twin = g; /-> f : ℕ → ℕ;  g : ℕ → ℕ → ℕ  ⊢ g (f (2 * … - (2 * up_stage_row job 2 C.k m l + c + 2 * j) % 2)) (f (2 * (2 * up_stage_row job 2 C.k m l + c + 2 * j) - (2 * up_stage_row job 2 C.k m l + c + 2 * j) % 2 + 2)) = g (f …) (f …) -/ congr 2 <;> omega
      --> ⊢ (c + 2 * (2 * j + 1)) / 4 < (up_couple_degrees 0 C.k + 3) / 4
      all_goals
        grw [up_couple_degrees, ← limit, le_of_max_le_right ha.le]
        generalize up_degree_limit C.k b - a = n at hj
        clear * - hj hc
        omega)
    (factors hc (by omega)) (by omega) (fun j hj => C.shortValue_eq_zero (by omega))
    (C.sum_abs_le (m := m) (a := a + c) (b := b) (by omega) (by omega))
  have ⟨re, im⟩ := And.intro (@part ((a + b) % 2) (by omega)) (@part (1 - (a + b) % 2) (by omega))
  simp only [up_task_spec (a := 2 * r + (a + b) % 2) (b := up_degree_limit C.k b - a) (by omega),
    show (2 * r + (a + b) % 2) / 2 = r ∧ (2 * r + (a + b) % 2) % 2 = (a + b) % 2 by omega]
  refine (norm_sub_twinValue_le re im ?_).trans (by norm_num)
  -- These are the real and the imaginary part, in an order that depends on the parity.
  rw [tiltOnce_apply, sum_range_eq_sum_Ico (b := a + 2 * 64) a (by omega) fun l hl => by
      --> e : up_couple_order 1 C.k + l✝ = b
      --> cells : ∀ (c : ℕ), … → cellShort job C.block (4 * up_stage_row job 2 C.k m l✝ + c) = C.short m (a + c) b
      --> hl : l < a ∨ a + 2 * 64 ≤ l  ⊢ C.coef m l b * ↑(C.tilt t i m l) = 0
      rw [coef, C.shortValue_eq_zero (by omega)]; /-> ⊢ I ^ ((l + b) % 2) * ↑0 * ↑(C.tilt t i m l) = 0 -/ simp,
    sum_Ico_eq_sum_range, Nat.add_sub_cancel_left, sum_range_pairs, Complex.ofReal_sum,
    Complex.ofReal_sum, sum_mul, ← sum_add_distrib]
  refine sum_congr rfl fun j _ => ?_
  --> j : ℕ;  x✝ : j ∈ range 64  ⊢ (long)
  clear * -
  rw [coef, coef, show (a + 2 * j + b) % 2 = (a + b) % 2 by omega,
    show (a + (2 * j + 1) + b) % 2 = 1 - (a + b) % 2 by omega]
  obtain h | h := (a + b).mod_two_eq_zero_or_one <;> push_cast [h, tilt] <;> ring_nf

end Couple

end Jellium.TwoSided

end Jellium.Upper.TwoSided.Overlaps.Layout

section Jellium.Upper.TwoSided.Overlaps.Synthesis

/-!
# The last stages of a job

After the first tilt, the terms of each sum are weighted and added, in lanes whose unit makes the
bound on their form 31. Then come the second tilt and the azimuth, and last the change of unit.

The result is `Node.Ready.inLanes_value`.
-/

open Finset Real Jellium.Math Numerics Jellium.Dipoles
open Complex (I)
open scoped Shortcuts

namespace Jellium.TwoSided

/-- The assertions about the sums and the blocks of each job. -/
structure WiringChecks : Prop extends CoupleChecks where
  sums : ∀ job < up_jobs, up_first_couple (job + 1) ≤ up_couples ∧
    ∀ n < up_shelf_cells (up_shelf job), up_sum_ready job n = 1
  blocks : ∀ job < up_jobs, ∀ n < up_job_blocks job,
    (∀ side < 2, up_block_ready job (up_job_block job + n) side = 1) ∧
    (∀ k < up_first_couple (job + 1) - up_first_couple job,
      up_couple_ready (up_first_couple job + k) (up_job_block job + n) = 1) ∧
    ∀ k < up_shelf_cells (up_shelf job),
      up_ring_ready (up_first_sum job + k) (up_job_block job + n) = 1

/-- A node of the grid of a job. -/
structure Node where
  /-- The number of the job. -/
  job : ℕ
  /-- The number of the block. -/
  block : ℕ
  /-- The number of the first tilt. -/
  tilt₀ : ℕ
  /-- The number of the second tilt. -/
  tilt₁ : ℕ
  /-- The number of the azimuth. -/
  twist : ℕ

namespace Node

variable (X : Node)

/-- The number of azimuths. -/
noncomputable def turns : ℕ := up_ring_turns X.block X.tilt₀ X.tilt₁

/-- Where the dipole on each side is. -/
noncomputable def motion (side : ℕ) : RigidMotion :=
  if side = 0 then
    place (up_distance (up_block_distance X.block)) (up_node (up_block_rule X.block 0) X.tilt₀) 0
  else place 0 (up_node (up_block_rule X.block 1) X.tilt₁) (up_turn_angle X.turns X.twist)

/-- The overlap of the tables of member `u`, on one side, and member `v`, on the other. -/
noncomputable def tabulated (side u v : ℕ) : ℂ :=
  waveOverlap (up_ladder_size (up_shape_ladder (u / 2))) (up_rung (up_shape_ladder (u / 2)))
    (X.motion side) (X.motion (1 - side)) (shapeWave (u / 2) (u % 2)) (shapeWave (v / 2) (v % 2))

/-- Term `c` of the sum with the address `x`, according to the tables. -/
noncomputable def summand (x c : ℕ) : ℂ :=
  I ^ (up_sum_power x c % 2) * up_sum_weight X.job x c *
    X.tabulated 0 (up_sum_member X.job x c 0) (up_sum_member X.job x c 1)

/-- The factors of the second tilt and the azimuth, for sum `g`. -/
noncomputable def tilt (g m b : ℕ) : ℝ :=
  tiltMatrix (up_sum_kind g / 2) (up_sum_kind g % 2)
      (up_node (up_block_rule X.block 1) X.tilt₁) m b *
    cos (m * up_turn_angle X.turns X.twist - (up_sum_twist g - (up_sum_kind g % 2 : ℕ)) * (π / 2))

theorem isTilt (g : ℕ) : IsTilt (X.tilt g) :=
  (isTilt_tiltMatrix (Nat.mod_lt _ two_pos) ..).mul fun _ _ => abs_cos_le_one _

/-- The function `weighted` of `up_job_bound`, which is one term of a cell of stage 4. -/
noncomputable def weighted (task : ℕ) : ℕ :=
  if up_task_count task = 0 then 0x400000020000000 else
    twinLanes (up_task_count task - 1) (up_low task)
      (onceTwin X.job X.block X.tilt₀ (up_task_source task))

/-- The table `mixed` of `up_job_bound`, which is stage 4. -/
noncomputable def mixed (p : ℕ) : ℕ :=
  let n := up_stage_cells X.job 4
  let cell := up_stage_address X.job 4
  let task (c p : ℕ) :=
    let x := up_address (up_shelf X.job) (up_at_box (cell p) - up_first_sum X.job)
    if c < up_mix_count X.job (cell p) then
      up_mix_task X.job (cell p) (if c < up_sum_terms X.job x then up_term_task X.job x c else 0)
    else 0
  up_lanes_total (2 * up_mix_count X.job (cell p)) (∑ c ∈ range (up_mix_count X.job (cell p)),
    X.weighted (task ((c * n + p) / n) ((c * n + p) % n)))

/-- The table `twice` of `up_job_bound`, which is stage 5. -/
noncomputable def twice (p : ℕ) : ℕ :=
  let task := up_ring_task X.job (up_stage_address X.job 5 p)
  lanesRow (up_task_count task) (up_task_source task) X.mixed fun j =>
    up_wigner_twin (up_page (up_block_rule X.block 1) X.tilt₁ + up_low task + j)

/-- The table `value` of `up_job_bound`, which has sum `k` at the node. -/
noncomputable def value (k : ℕ) : ℕ :=
  let task := up_node_task X.job k
  let total := lanesRow (up_task_count task) (up_task_source task / 4) X.twice fun j =>
    up_twist (8192 * X.turns + 128 * X.twist + 32 * (up_task_source task % 4) + j)
  up_lanes_total 2 (lanesDot total 0x200000010000000 (up_low task))

/-- The node is on the grid, and the checks hold. -/
structure Ready : Prop where
  wiring : WiringChecks
  job_lt : X.job < up_jobs
  block : ∃ n < up_job_blocks X.job, up_job_block X.job + n = X.block
  tilt₀ : X.tilt₀ < up_rule_size (up_block_rule X.block 0) / 2
  tilt₁ : X.tilt₁ < up_rule_size (up_block_rule X.block 1)
  twist : X.twist < X.turns

namespace Ready

variable {X} {a b c g i j l n s x side : ℕ} {O : ℕ → ℕ → ℂ} (H : X.Ready)
include H

theorem block_ready (h : side < 2) : up_block_ready X.job X.block side = 1 :=
  have ⟨n, lt, e⟩ := H.block
  e ▸ (H.wiring.blocks _ H.job_lt n lt).1 side h

theorem hasPage (h : side < 2) (hi : i < up_rule_size (up_block_rule X.block side) / (2 - side)) :
    HasPage (up_block_rule X.block side) side i := by
  simp only [HasPage, flag_eq_one.1 (H.block_ready h), h, hi, and_self]

/-- Each term of a sum is a couple that the tables cover. -/
theorem exists_couple (h : up_term_ready X.job x g c = 1) :
    ∃ C : Couple, C.k = up_sum_couple X.job x c ∧ C.block = X.block := by
  obtain ⟨⟨n, hn, e⟩, le, lt, -⟩ := And.intro H.block (flag_eq_one.1 h)
  --> n : ℕ;  hn : n < up_job_blocks X.job;  e : up_job_block X.job + n = X.block
  --> le : up_first_couple X.job ≤ up_sum_couple X.job x c
  --> lt : up_sum_couple X.job x c < up_first_couple (X.job + 1)
  exact ⟨⟨_, X.block, H.wiring.1, lt.trans_le (H.wiring.sums _ H.job_lt).1,
    e ▸ Nat.add_sub_cancel' le ▸ (H.wiring.blocks _ H.job_lt n hn).2.1 _ (by omega)⟩, rfl, rfl⟩

theorem sizes_pos (h : up_term_ready X.job x g c = 1) :
    0 < up_couple_norm (up_sum_couple X.job x c) ∧ 0 ≤ up_couple_error (up_sum_couple X.job x c) :=
  have ⟨C, e, _⟩ := H.exists_couple h
  e ▸ ⟨C.norm_pos, (norm_nonneg _).trans (C.coef_spec.2 (X.isTilt 0) (X.isTilt 0))⟩

/-- What one term adds to the cells of stage 4, if it has this share of the sum's size. -/
theorem exists_term {share : ℝ} (h : up_term_ready X.job x g c = 1) (pos : 0 < up_sum_size X.job x)
    (le : share ≤ 1)
    (eq : share = |up_sum_weight X.job x c| *
      (up_couple_norm (up_sum_couple X.job x c) + up_couple_error (up_sum_couple X.job x c)) /
      up_sum_size X.job x) :
    ∃ O, RingLe 256 O (31 * share) ∧
      ‖X.summand x c - tiltTwice 256 (X.tilt g) O * (up_sum_size X.job x / 31 : ℝ)‖ ≤
        |up_sum_weight X.job x c| * up_couple_error (up_sum_couple X.job x c) ∧
      (∀ m b, m < up_sum_twist g ∨ up_sum_orders g ≤ m ∨ up_sum_limit g ≤ b → O m b = 0) ∧
      ∀ p i j, IsAddress p g 0 i j → up_sum_lowest g + i ≤ up_sum_kind g / 2 + j →
        IsSummand 2 (O (up_sum_lowest g + i) (up_sum_kind g / 2 + j))
          (X.weighted (up_mix_task X.job p (up_term_task X.job x c)))
          ((0.6 * share + 1) / 2 ^ 23) := by
  obtain ⟨⟨C, hk, block⟩, norm, error⟩ := And.intro (H.exists_couple h) (H.sizes_pos h)
  --> C : Couple;  hk : C.k = up_sum_couple X.job x c;  block : C.block = X.block
  --> norm : 0 < up_couple_norm (up_sum_couple X.job x c)
  --> error : 0 ≤ up_couple_error (up_sum_couple X.job x c)
  simp only [up_term_ready, flag_eq_one, up_term_task, ← hk] at h eq norm error ⊢
  --> eq : share = |up_sum_weight X.job x c| * (up_couple_norm C.k + up_couple_error C.k) / up_sum_size X.job x
  --> norm : 0 < up_couple_norm C.k;  error : 0 ≤ up_couple_error C.k
  --> ⊢ ∃ O, RingLe 256 O (31 * share) ∧ … ≤ |up_sum_weight X.job x c| * up_couple_error C.k ∧ … ∧ ∀ (p i j : ℕ), IsAddress p g 0 i j → … → IsSummand 2 … (X.weighted (up_mix_task X.job p (up_task (up_short (up_sum_weight X.job x c * up_couple_norm C.k / up_sum_size X.job x)) (up_sum_power x c % 2) C.k))) ((0.6 * share + 1) / 2 ^ 23)
  obtain ⟨low, high, left, right, copies, order, orders, limit, -⟩ := h
  --> low : up_first_couple X.job ≤ C.k;  high : C.k < up_first_couple (X.job + 1)
  --> left : up_sum_member X.job x c 0 = 2 * up_couple_shape 0 C.k + up_sum_twist g
  --> right : up_sum_member X.job x c 1 = 2 * up_couple_shape 1 C.k + up_sum_kind g % 2
  --> copies : up_sum_twist g < up_couple_copies C.k;  order : up_couple_order 1 C.k = up_sum_kind g / 2
  --> orders : up_couple_orders C.k ≤ up_sum_orders g;  limit : up_couple_limit 1 C.k ≤ up_sum_limit g
  obtain ⟨B, hB, small, size⟩ := C.formLe_of_near C.coef_spec.2
  --> B : ℝ;  hB : B ≤ 0.995;  small : FormLe 256 C.coef B
  --> size : 64 / 31 * up_couple_norm C.k * B = up_couple_norm C.k + up_couple_error C.k
  have ht : up_sum_twist g < 2 := Nat.mod_lt _ two_pos
  have tilt := C.isTilt ht X.tilt₀
  --> tilt : IsTilt (C.tilt (up_sum_twist g) X.tilt₀)
  generalize hr : up_sum_weight X.job x c * up_couple_norm C.k / up_sum_size X.job x = r
  --> r : ℝ;  hr : up_sum_weight X.job x c * up_couple_norm C.k / up_sum_size X.job x = r
  --> ⊢ ∃ O, RingLe 256 O (31 * share) ∧ … ∧ … ∧ ∀ (p i j : ℕ), IsAddress p g 0 i j → … → IsSummand 2 … (X.weighted (up_mix_task X.job p (up_task (up_short r) (up_sum_power x c % 2) C.k))) ((0.6 * share + 1) / 2 ^ 23)
  obtain ⟨ratio, bound⟩ : |r| ≤ share ∧ 64 * |r| * B = 31 * share := by
    rw [← hr, abs_div, abs_mul, abs_of_pos pos, abs_of_pos norm, eq]
    --> ⊢ |up_sum_weight X.job x c| * up_couple_norm C.k / up_sum_size X.job x ≤ |up_sum_weight X.job x c| * (up_couple_norm C.k + up_couple_error C.k) / up_sum_size X.job x ∧ 64 * (|up_sum_weight X.job x c| * up_couple_norm C.k / up_sum_size X.job x) * B = 31 * (|up_sum_weight X.job x c| * (up_couple_norm C.k + up_couple_error C.k) / up_sum_size X.job x)
    exact ⟨by gcongr; simpa, by rw [← size]; /-> ⊢ … = 31 * (|up_sum_weight X.job x c| * (64 / 31 * up_couple_norm C.k * B) / up_sum_size X.job x) -/ ring⟩
  -- The term is its couple's form after the first tilt, in the unit of the whole sum.
  refine ⟨(64 * I ^ (up_sum_power x c % 2) * r) •
      tiltOnce 256 (C.tilt (up_sum_twist g) X.tilt₀) C.coef,
    map_smul (tiltOnce ..) _ C.coef ▸ (small.smul _).mono (by simp [bound]) tilt, ?_,
    fun m b h => mul_eq_zero_of_right _ (C.once_eq_zero ht (by omega)), fun p i j cell hij => ?_⟩
  --> ⊢ ‖X.summand x c - (tiltTwice 256 (X.tilt g)) ((64 * I ^ (up_sum_power x c % 2) * ↑r) • (tiltOnce 256 (C.tilt (up_sum_twist g) X.tilt₀)) C.coef) * ↑(up_sum_size X.job x / 31)‖ ≤ …
  · refine le_of_eq_of_le (congrArg _ ?_)
      (norm_mul_le_of_le (a₁ := -I ^ (up_sum_power x c % 2) * up_sum_weight X.job x c)
        (by simp) (C.coef_spec.2 tilt (X.isTilt g)))
    --> ⊢ … = -I ^ (up_sum_power x c % 2) * ↑(up_sum_weight X.job x c) * (tiltTwice 256 (X.tilt g)) ((tiltOnce 256 (C.tilt (up_sum_twist g) X.tilt₀)) ((64 / 31 * ↑(up_couple_norm C.k)) • C.coef - C.exact))
    have ht' := (up_sum_kind g).mod_lt two_pos
    --> ht' : up_sum_kind g % 2 < 2
    simp only [summand, tabulated, left, right, mul_comm 2, digits_spec ht, digits_spec ht',
      motion, ite_true, Nat.sub_zero, one_ne_zero, ite_false, block ▸ C.waveOverlap_eq ht ht',
      order, map_sub, map_smul, smul_eq_mul, ← Node.tilt.eq_1, ← hr]
    push_cast
    field [Complex.ofReal_ne_zero.2 pos.ne']
  -- Each cell rounds that once. Outside the couple's degrees it is zero.
  --> p i j : ℕ;  cell : IsAddress p g 0 i j;  hij : up_sum_lowest g + i ≤ up_sum_kind g / 2 + j
  --> ⊢ IsSummand 2 (((64 * I ^ (up_sum_power x c % 2) * ↑r) • (tiltOnce 256 (C.tilt (up_sum_twist g) X.tilt₀)) C.coef) (up_sum_lowest g + i) (up_sum_kind g / 2 + j)) … ((0.6 * share + 1) / 2 ^ 23)
  have short := isShort_short (ratio.trans le) (.inl rfl)
  --> short : IsShort (up_short r) r 1
  have turn := (up_sum_power x c).mod_lt two_pos
  --> turn : up_sum_power x c % 2 < 2
  simp only [up_mix_task, cell, up_task_spec ⟨short.1, turn.trans (by simp)⟩, up_couple_degrees,
    Pi.smul_apply, smul_eq_mul]
  --> ⊢ IsSummand 2 (64 * I ^ (up_sum_power x c % 2) * ↑r * … C.coef (up_sum_lowest g + i) (up_sum_kind g / 2 + j)) (X.weighted (if up_sum_lowest g + i < up_couple_orders C.k ∧ j < up_couple_limit 1 C.k - up_couple_order 1 C.k then up_task (up_short r) (up_sum_power x c % 2 + 1) (up_stage_row X.job 3 C.k (up_sum_twist g) (up_sum_lowest g + i) + j) else 0)) ((0.6 * share + 1) / 2 ^ 23)
  clear cell
  split_ifs with inside
  --> inside : up_sum_lowest g + i < up_couple_orders C.k ∧ j < up_couple_limit 1 C.k - up_couple_order 1 C.k
  --> ⊢ IsSummand 2 … (X.weighted (up_task (up_short r) (up_sum_power x c % 2 + 1) …)) ((0.6 * share + 1) / 2 ^ 23)
  · have once := C.norm_once_sub_le (l := j) ⟨low, high⟩ (block ▸ H.hasPage two_pos H.tilt₀) copies
      (by rw [order]) ⟨hij, by omega⟩ ⟨le_add_right (le_max_left ..), inside.1⟩
    --> once : ‖(tiltOnce 256 (C.tilt (up_sum_twist g) X.tilt₀)) C.coef (up_sum_lowest g + i) (up_sum_kind g / 2 + j) - twinValue (onceTwin X.job C.block X.tilt₀ (up_stage_row X.job 3 C.k (up_sum_twist g) (up_sum_lowest g + i) + j))‖ ≤ 2.25 / 2 ^ 31
    simp only [weighted, up_task_spec (b := up_sum_power x c % 2 + 1) ⟨short.1, by omega⟩, ← block,
      Nat.add_one_ne_zero, ite_false, Nat.add_sub_cancel, mul_assoc _ (r : ℂ), mul_comm (r : ℂ)]
    --> ⊢ IsSummand 2 (64 * I ^ (up_sum_power x c % 2) * (… * ↑r)) (twinLanes (up_sum_power x c % 2) (up_short r) (onceTwin X.job C.block X.tilt₀ …)) ((0.6 * share + 1) / 2 ^ 23)
    refine isSummand_twinLanes turn short once ?_ (by linarith [abs_nonneg r])
    --> ⊢ ‖…‖ + 2.25 / 2 ^ 31 ≤ 1
    linarith [(small tilt).entry ⟨hij, by have := C.sizes 1; /-> this : up_couple_orders C.k < 64 ∧ up_couple_orders C.k ≤ up_couple_limit 1 C.k ∧ up_couple_limit 1 C.k < 128 ∧ up_couple_waves C.k ≤ 160 ∧ up_couple_chunks C.k ≤ 127  ⊢ up_sum_kind g / 2 + j < 256 -/ omega⟩]
  --> inside : ¬(up_sum_lowest g + i < up_couple_orders C.k ∧ j < up_couple_limit 1 C.k - up_couple_order 1 C.k)
  --> ⊢ IsSummand 2 … (X.weighted 0) ((0.6 * share + 1) / 2 ^ 23)
  · rw [C.once_eq_zero ht (by omega)]
    --> ⊢ IsSummand 2 (64 * I ^ (up_sum_power x c % 2) * ↑r * 0) (X.weighted 0) ((0.6 * share + 1) / 2 ^ 23)
    refine ⟨0x20000000, 0x20000000, by simp [weighted, up_task_count], ?_⟩
    --> ⊢ ‖… * 0 - gridPoint 536870912 536870912 (2 * 268435456)‖ ≤ (0.6 * share + 1) / 2 ^ 23
    rw [gridPoint_self, mul_zero, sub_self, norm_zero]
    --> ⊢ 0 ≤ (0.6 * share + 1) / 2 ^ 23
    linarith [abs_nonneg r]

variable (hn : n < up_shelf_cells (up_shelf X.job)) (hg : up_first_sum X.job + n = g)
include hn hg

theorem ring_ready : up_ring_ready g X.block = 1 :=
  have ⟨k, lt, e⟩ := H.block
  hg ▸ e ▸ (H.wiring.blocks _ H.job_lt k lt).2.2 n hn

/-- Where the cells of the last two stages are stored. -/
theorem address (hs : ¬s < 4 ∧ s < 6) (e : up_sum_sides s g = up_place 0 a b c)
    (h : 0 < a ∧ j < b ∧ l < c ∧ a + b + c < 4096) :
    up_stage_row X.job s g 0 j + l < up_stage_cells X.job s ∧
    IsAddress (up_stage_address X.job s (up_stage_row X.job s g 0 j + l)) g 0 j l := by
  have next : up_first_sum (X.job + 1) = up_first_sum X.job + _ := sum_range_succ ..
  --> next : up_first_sum (X.job + 1) = up_first_sum X.job + up_shelf_cells (up_shelf X.job)
  have : up_first_sum (X.job + 1) ≤ up_first_sum up_jobs :=
    sum_le_sum_of_subset (range_mono H.job_lt)
  have lt : g < up_first_sum up_jobs := by omega
  exact up_stage_address_row (by simp only [up_stage_first, hs, ite_false]; /-> ⊢ up_first_sum X.job ≤ g ∧ g < up_first_sum (X.job + 1) -/ omega)
    (by simpa only [up_stage_sides, mul_comm 6, digits_spec hs.2, hs, lt, ite_true, ite_false]) h

/-- The second tilt and the azimuth, for any cells of stage 4 whose form is small enough. -/
theorem inLanes_total (small : RingLe 256 O 31) (few : c ≤ 4)
    (zero : ∀ m b, m < up_sum_twist g ∨ up_sum_orders g ≤ m ∨ up_sum_limit g ≤ b → O m b = 0)
    (cells : ∀ i < up_sum_orders g - up_sum_lowest g, ∀ j < up_sum_limit g - up_sum_kind g / 2,
      up_sum_lowest g + i ≤ up_sum_kind g / 2 + j →
      InLanes (O (up_sum_lowest g + i) (up_sum_kind g / 2 + j))
        (X.mixed (up_stage_row X.job 4 g 0 i + j)) ((c + 0.6) / 2 ^ 23)) :
    up_sum_noise g c ≤ 1e5 ∧ InLanes (tiltTwice 256 (X.tilt g) O)
      (lanesRow (up_sum_orders g - up_sum_lowest g) (up_stage_row X.job 5 g 0 0) X.twice fun j =>
        up_twist (8192 * X.turns + 128 * X.twist +
          32 * (2 * up_sum_twist g + up_sum_kind g % 2) + j)) (up_sum_noise g c / 2 ^ 23) := by
  have ready := H.ring_ready hn hg
  --> ready : up_ring_ready g X.block = 1
  obtain ⟨-, hM, hL, -⟩ := flag_eq_one.1 ready
  --> hM : up_sum_orders g < 64;  hL : up_sum_limit g < 128
  have ht := (up_sum_kind g).mod_lt two_pos
  --> ht : up_sum_kind g % 2 < 2
  let y := tiltMatrix (up_sum_kind g / 2) (up_sum_kind g % 2)
    (up_node (up_block_rule X.block 1) X.tilt₁)
  have hy : IsTilt y := isTilt_tiltMatrix ht ..
  let row (m) := Ico (max m (up_sum_kind g / 2)) (up_sum_limit g)
  -- The rounding errors of one order are weighted by a row of Wigner's matrix.
  let ε (m) : ℝ :=
    (c + 0.6) * ∑ b ∈ range (up_sum_limit g), |y m b| + ((up_sum_limit g - m + 1) / 2 : ℕ)
  have noise : ∑ m ∈ range (up_sum_orders g), (ε m + 1) ≤ up_sum_noise g c := by
    simp only [ε, up_sum_noise, add_assoc, Nat.cast_sum, Nat.cast_succ]
    --> ⊢ ∑ x ∈ range (up_sum_orders g), ((↑c + 0.6) * ∑ b ∈ range (up_sum_limit g), |y x b| + (↑((up_sum_limit g - x + 1) / 2) + 1)) ≤ (↑c + 0.6) * (↑(up_sum_limit g) * √↑(up_sum_orders g)) + ∑ x ∈ range (up_sum_orders g), (↑((up_sum_limit g - x + 1) / 2) + 1)
    rw [sum_add_distrib, ← mul_sum, sum_comm]
    --> ⊢ (↑c + 0.6) * ∑ y_1 ∈ range (up_sum_limit g), ∑ x ∈ range (up_sum_orders g), |y x y_1| + … ≤ (↑c + 0.6) * (↑(up_sum_limit g) * √↑(up_sum_orders g)) + ∑ x ∈ range (up_sum_orders g), (↑((up_sum_limit g - x + 1) / 2) + 1)
    gcongr _ * ?_ + _
    --> ⊢ … ≤ ↑(up_sum_limit g) * √↑(up_sum_orders g)
    simpa using sum_le_sum (s := range (up_sum_limit g)) fun b _ =>
      hy.sum_abs_mul_le (up_sum_orders g) b 1
  have quiet : up_sum_noise g c ≤ 1e5 := by
    grw [up_sum_noise, sum_le_card_nsmul _ _ 65 (by omega), card_range, smul_eq_mul, few,
      hL.le, hM.le]
    --> ⊢ (↑4 + 0.6) * (↑128 * √↑64) + ↑(64 * 65) ≤ 1e5
    norm_num
  -- The outer sum is over the orders, and the inner one over the second degree.
  refine ⟨quiet, inLanes_row (ε := fun i => ε (up_sum_lowest g + i) / 2 ^ 23)
    (z := fun i => ∑ b ∈ row (up_sum_lowest g + i),
      O (up_sum_lowest g + i) b * y (up_sum_lowest g + i) b) (fun i hi => ?_)
    (areShorts_twist ⟨H.twist, Nat.mod_lt _ (by simp), Nat.mod_lt _ two_pos, ht, by omega⟩) ?_ ?_
    (by linarith [small (X.isTilt g)])⟩
  --> i : ℕ;  hi : i < up_sum_orders g - up_sum_lowest g
  --> ⊢ InLanes (∑ b ∈ row (up_sum_lowest g + i), O (up_sum_lowest g + i) b * ↑(y (up_sum_lowest g + i) b)) (X.twice (up_stage_row X.job 5 g 0 0 + i)) (ε (up_sum_lowest g + i) / 2 ^ 23)
  · simp only [twice, up_ring_task,
      H.address hn hg (s := 5) (by simp)
        (by rw [up_sum_sides, ite_eq_right (by simp)]) ⟨one_pos, one_pos, hi, by omega⟩]
    replace cells := cells i hi
    --> cells : ∀ j < up_sum_limit g - up_sum_kind g / 2, up_sum_lowest g + i ≤ up_sum_kind g / 2 + j → InLanes (O (up_sum_lowest g + i) (up_sum_kind g / 2 + j)) (X.mixed (up_stage_row X.job 4 g 0 i + j)) ((↑c + 0.6) / 2 ^ 23)
    --> ⊢ (long)
    replace hi := Nat.add_lt_of_lt_sub' hi
    --> hi : up_sum_lowest g + i < up_sum_orders g  ⊢ (long)
    generalize up_sum_lowest g + i = m at cells hi
    --> m : ℕ
    --> cells : ∀ j < up_sum_limit g - up_sum_kind g / 2, m ≤ up_sum_kind g / 2 + j → InLanes (O m (up_sum_kind g / 2 + j)) … ((↑c + 0.6) / 2 ^ 23)
    --> hi : m < up_sum_orders g  ⊢ (long)
    have lt := wigner_row_lt ready hi
    --> lt : up_row 7 (2 * up_sum_kind g + 1) 0 m < 2 ^ 26  ⊢ (long)
    simp (disch := omega) only [up_task_spec]
    --> ⊢ InLanes (∑ b ∈ row m, O m b * ↑(y m b)) (lanesRow (up_sum_limit g - max m (up_sum_kind g / 2)) (up_stage_row X.job 4 g 0 i + (m - up_sum_kind g / 2)) X.mixed fun j => up_wigner_twin (up_page (up_block_rule X.block 1) X.tilt₁ + 2 * up_row 7 (2 * up_sum_kind g + 1) 0 m + j)) (ε m / 2 ^ 23)
    refine inLanes_row (ε := fun _ => (c + 0.6) / 2 ^ 23) (fun j hj => ?_) ?_
      (sum_Ico_eq_sum_range ..) ?_ ?_
    --> j : ℕ;  hj : j < up_sum_limit g - max m (up_sum_kind g / 2)
    --> ⊢ InLanes (O m (max m (up_sum_kind g / 2) + j)) (X.mixed (up_stage_row X.job 4 g 0 i + (m - up_sum_kind g / 2) + j)) ((↑c + 0.6) / 2 ^ 23)
    · convert cells (m - up_sum_kind g / 2 + j) (by omega) (by omega) using 2 <;> omega
    --> ⊢ AreShorts (fun j => …) (up_sum_limit g - max m (up_sum_kind g / 2)) (fun j => y m (max m (up_sum_kind g / 2) + j)) 1
    · simpa using H.wiring.areShorts_wigner (n := up_sum_limit g - max m (up_sum_kind g / 2))
        (H.hasPage one_lt_two (by simpa using H.tilt₁)) ready hi one_pos (by dsimp only; /-> ⊢ ∀ j < up_sum_limit g - max m (up_sum_kind g / 2), max m (up_sum_kind g / 2) + (0 + (2 - 1) * j) < up_sum_limit g -/ omega)
    --> ⊢ ∑ j ∈ range …, (↑c + 0.6) / 2 ^ 23 * |y m (max m (up_sum_kind g / 2) + j)| + ↑((up_sum_limit g - max m (up_sum_kind g / 2) + 1) / 2) / 2 ^ 23 ≤ ε m / 2 ^ 23
    · rw [← mul_sum, ← sum_Ico_eq_sum_range (|y m ·|), div_mul_eq_mul_div, ← add_div]
      --> ⊢ ((↑c + 0.6) * ∑ k ∈ Ico (max m (up_sum_kind g / 2)) (up_sum_limit g), |y m k| + …) / 2 ^ 23 ≤ ε m / 2 ^ 23
      simp only [ε, range_eq_Ico]
      --> ⊢ … ≤ ((↑c + 0.6) * ∑ k ∈ Ico 0 (up_sum_limit g), |y m k| + ↑((up_sum_limit g - m + 1) / 2)) / 2 ^ 23
      gcongr <;> omega
    --> ⊢ ‖∑ b ∈ row m, O m b * ↑(y m b)‖ + ε m / 2 ^ 23 < 32
    · linarith [single_le_sum (f := (ε · + 1)) (fun _ _ => by positivity) (mem_range.2 hi),
        small.row (m := m) (s := row m) (by omega) (by grind) fun b hb => ⟨by grind, hy.abs_le m b⟩]
  -- The orders and degrees that these sums omit have vanishing cells or factors.
  --> ⊢ (tiltTwice 256 (X.tilt g)) O = ∑ j ∈ range (up_sum_orders g - up_sum_lowest g), (∑ b ∈ row (up_sum_lowest g + j), O (up_sum_lowest g + j) b * ↑(y (up_sum_lowest g + j) b)) * ↑(cos (↑(max (up_sum_twist g) (up_sum_kind g % 2) + j) * up_turn_angle X.turns X.twist - (↑(up_sum_twist g) - ↑(up_sum_kind g % 2)) * (π / 2)))
  · rw [tiltTwice_apply, sum_range_eq_sum_Ico (b := up_sum_orders g) (up_sum_lowest g) (by omega)
      fun m hm => sum_eq_zero fun b _ => ?_, sum_Ico_eq_sum_range]
    --> ⊢ ∑ k ∈ …, ∑ x ∈ range 256, O (up_sum_lowest g + k) x * ↑(X.tilt g (up_sum_lowest g + k) x) = ∑ j ∈ range (up_sum_orders g - up_sum_lowest g), …
    · simp only [sum_mul, tilt, Complex.ofReal_mul, mul_assoc]
      refine sum_congr rfl fun i _ => sum_range_eq_sum_Ico _ (by omega) fun b hb => ?_
      --> i : ℕ;  x✝ : i ∈ range (up_sum_orders g - up_sum_lowest g);  b : ℕ
      --> hb : b < max (up_sum_lowest g + i) (up_sum_kind g / 2) ∨ up_sum_limit g ≤ b
      --> ⊢ O (up_sum_lowest g + i) b * (↑(tiltMatrix (up_sum_kind g / 2) (up_sum_kind g % 2) (up_node (up_block_rule X.block 1) X.tilt₁) (up_sum_lowest g + i) b) * ↑(cos (↑(up_sum_lowest g + i) * up_turn_angle X.turns X.twist - …))) = 0
      obtain h | h := hb
      --> h : b < max (up_sum_lowest g + i) (up_sum_kind g / 2)
      exacts [by rw [tiltMatrix, ite_eq_right h.not_ge]; simp, by simp [zero _ b, h]]
    --> m : ℕ;  hm : m < up_sum_lowest g ∨ up_sum_orders g ≤ m;  b : ℕ;  x✝ : b ∈ range 256
    --> ⊢ O m b * ↑(X.tilt g m b) = 0
    by_cases h : m = 0 ∧ up_sum_kind g % 2 = 1
    --> h : m = 0 ∧ up_sum_kind g % 2 = 1
    · simp [tilt, h, tiltMatrix, wigner_eq_zero]
    --> h : ¬(m = 0 ∧ up_sum_kind g % 2 = 1)
    · rw [zero m b (by unfold up_sum_lowest at hm; omega), zero_mul]
  --> ⊢ ∑ j ∈ range (up_sum_orders g - up_sum_lowest g), ε (up_sum_lowest g + j) / 2 ^ 23 * |cos (↑(max (up_sum_twist g) (up_sum_kind g % 2) + j) * up_turn_angle X.turns X.twist - (↑(up_sum_twist g) - ↑(up_sum_kind g % 2)) * (π / 2))| + ↑((up_sum_orders g - up_sum_lowest g + 1) / 2) / 2 ^ 23 ≤ up_sum_noise g c / 2 ^ 23
  · grw [← noise, ← sum_le_sum_of_subset_of_nonneg (f := (ε · + 1))
        (s := Ico (up_sum_lowest g) (up_sum_orders g)) (by grind) fun _ _ _ => by positivity,
      sum_Ico_eq_sum_range, sum_add_distrib, add_div, sum_div]
    --> ⊢ … ≤ ∑ i ∈ range (up_sum_orders g - up_sum_lowest g), ε (up_sum_lowest g + i) / 2 ^ 23 + (∑ x ∈ range (up_sum_orders g - up_sum_lowest g), 1) / 2 ^ 23
    gcongr ∑ _ ∈ _, ?_ + ?_ / _
    --> a✝ : x✝ ∈ range (up_sum_orders g - up_sum_lowest g)
    --> ⊢ ε (up_sum_lowest g + x✝) / 2 ^ 23 * |cos (↑(… + x✝) * up_turn_angle X.turns X.twist - …)| ≤ ε (up_sum_lowest g + x✝) / 2 ^ 23
    · exact mul_le_of_le_one_right (by positivity) (abs_cos_le_one _)
    --> ⊢ ↑((up_sum_orders g - up_sum_lowest g + 1) / 2) ≤ ∑ x ∈ range (up_sum_orders g - up_sum_lowest g), 1
    · rw [sum_const, card_range, nsmul_one, Nat.cast_le]; /-> ⊢ (up_sum_orders g - up_sum_lowest g + 1) / 2 ≤ up_sum_orders g - up_sum_lowest g -/ omega

/-- The table `value` encloses the sums of the tabulated overlaps. -/
theorem inLanes_value (hx : up_address (up_shelf X.job) n = x) :
    InLanes (∑ c ∈ range (up_sum_terms X.job x), X.summand x c) (X.value n)
      ((up_sum_size X.job x / 31 * up_sum_noise g (up_sum_terms X.job x) + 1) / 0x800000 +
        ∑ c ∈ range (up_sum_terms X.job x),
          |up_sum_weight X.job x c| * up_couple_error (up_sum_couple X.job x c)) := by
  obtain ⟨-, size, few, terms⟩ := flag_eq_one.1 ((H.wiring.sums _ H.job_lt).2 n hn)
  --> size : up_sum_size X.job (up_address (up_shelf X.job) n) ≤ 31
  --> few : up_sum_terms X.job (up_address (up_shelf X.job) n) ≤ 4
  --> terms : ∏ c ∈ range (up_sum_terms X.job (up_address (up_shelf X.job) n)), up_term_ready X.job (up_address (up_shelf X.job) n) (up_first_sum X.job + n) c = 1
  obtain ⟨-, hM, hL, -⟩ := flag_eq_one.1 (H.ring_ready hn hg)
  --> hM : up_sum_orders g < 64;  hL : up_sum_limit g < 128
  simp only [hx, hg, prod_eq_one_iff] at size few terms
  --> size : up_sum_size X.job x ≤ 31;  few : up_sum_terms X.job x ≤ 4
  --> terms : ∀ i ∈ range (up_sum_terms X.job x), up_term_ready X.job x g i = 1
  have nonneg (c hc) := mul_nonneg (abs_nonneg (up_sum_weight X.job x c))
    (add_nonneg (H.sizes_pos (terms c hc)).1.le (H.sizes_pos (terms c hc)).2)
  --> nonneg : ∀ c ∈ range (up_sum_terms X.job x), 0 ≤ |up_sum_weight X.job x c| * (up_couple_norm (up_sum_couple X.job x c) + up_couple_error (up_sum_couple X.job x c))
  have pos : 0 < up_sum_size X.job x := add_pos_of_pos_of_nonneg (by norm_num) (sum_nonneg nonneg)
  -- The shares of the terms add up to at most 1, so their sum fits the lanes.
  have shares := (div_le_one pos).2 (le_add_of_nonneg_left (by norm_num))
  --> shares : (∑ c ∈ range (up_sum_terms X.job x), |up_sum_weight X.job x c| * (fun k => up_couple_norm k + up_couple_error k) (up_sum_couple X.job x c)) / up_sum_size X.job x ≤ 1
  rw [sum_div] at shares
  --> shares : ∑ i ∈ range (up_sum_terms X.job x), |up_sum_weight X.job x i| * … (up_sum_couple X.job x i) / up_sum_size X.job x ≤ 1
  choose! O small near zero cells using fun c hc => H.exists_term (terms c hc) pos
    ((single_le_sum (fun c hc => div_nonneg (nonneg c hc) pos.le) hc).trans shares) rfl
  --> O : ℕ → ℕ → ℕ → ℂ
  --> small : ∀ c ∈ range (up_sum_terms X.job x), RingLe 256 (O c) (31 * (|up_sum_weight X.job x c| * (up_couple_norm (up_sum_couple X.job x c) + up_couple_error (up_sum_couple X.job x c)) / up_sum_size X.job x))
  --> near : ∀ c ∈ range (up_sum_terms X.job x), ‖X.summand x c - (tiltTwice 256 (X.tilt g)) (O c) * ↑(up_sum_size X.job x / 31)‖ ≤ |up_sum_weight X.job x c| * up_couple_error (up_sum_couple X.job x c)
  --> zero : ∀ c ∈ range (up_sum_terms X.job x), ∀ (m b : ℕ), m < up_sum_twist g ∨ up_sum_orders g ≤ m ∨ up_sum_limit g ≤ b → O c m b = 0
  --> cells : ∀ c ∈ range (up_sum_terms X.job x), ∀ (p i j : ℕ), IsAddress p g 0 i j → up_sum_lowest g + i ≤ up_sum_kind g / 2 + j → IsSummand 2 (O c (up_sum_lowest g + i) (up_sum_kind g / 2 + j)) (X.weighted (up_mix_task X.job p (up_term_task X.job x c))) ((0.6 * (|up_sum_weight X.job x c| * (up_couple_norm (up_sum_couple X.job x c) + up_couple_error (up_sum_couple X.job x c)) / up_sum_size X.job x) + 1) / 2 ^ 23)
  replace small : RingLe 256 (∑ c ∈ range (up_sum_terms X.job x), O c) 31 := fun y hy => by
    --> y : ℕ → ℕ → ℝ;  hy : IsTilt y  ⊢ ‖(tiltTwice 256 y) (∑ c ∈ range (up_sum_terms X.job x), O c)‖ ≤ 31
    grw [map_sum, norm_sum_le_of_le _ fun c hc => small c hc hy, ← mul_sum, shares, mul_one]
  obtain ⟨quiet, total⟩ := H.inLanes_total hn hg small few
    (fun m b h => by simpa using sum_eq_zero fun c hc => zero c hc m b h) fun i hi j hj le => by
      --> i : ℕ;  hi : i < up_sum_orders g - up_sum_lowest g;  j : ℕ
      --> hj : j < up_sum_limit g - up_sum_kind g / 2;  le : up_sum_lowest g + i ≤ up_sum_kind g / 2 + j
      --> ⊢ InLanes ((∑ c ∈ range (up_sum_terms X.job x), O c) (up_sum_lowest g + i) (up_sum_kind g / 2 + j)) (X.mixed (up_stage_row X.job 4 g 0 i + j)) ((↑(up_sum_terms X.job x) + 0.6) / 2 ^ 23)
      have ⟨lt, e⟩ := H.address hn hg (s := 4) (by simp) (by rw [up_sum_sides, ite_eq_left rfl])
        ⟨one_pos, hi, hj, by omega⟩
      --> lt : up_stage_row X.job 4 g 0 i + j < up_stage_cells X.job 4
      --> e : IsAddress (up_stage_address X.job 4 (up_stage_row X.job 4 g 0 i + j)) g 0 i j
      have entry := small.entry ⟨le, by omega⟩
      --> entry : ‖(∑ c ∈ range (up_sum_terms X.job x), O c) (up_sum_lowest g + i) (up_sum_kind g / 2 + j)‖ ≤ 31
      simp only [mixed, digits_spec lt, up_mix_count, e, le, ite_true, Finset.sum_apply,
        Nat.sub_eq_of_eq_add' hg.symm, hx] at entry ⊢
      --> entry : ‖∑ c ∈ range (up_sum_terms X.job x), O c (up_sum_lowest g + i) (up_sum_kind g / 2 + j)‖ ≤ 31
      --> ⊢ InLanes (∑ c ∈ range (up_sum_terms X.job x), O c (up_sum_lowest g + i) (up_sum_kind g / 2 + j)) (up_lanes_total (2 * up_sum_terms X.job x) (∑ x_1 ∈ range (up_sum_terms X.job x), X.weighted (if x_1 < up_sum_terms X.job x then up_mix_task X.job (up_stage_address X.job 4 (up_stage_row X.job 4 g 0 i + j)) (if x_1 < up_sum_terms X.job x then up_term_task X.job x x_1 else 0) else 0))) …
      refine TwoSided.inLanes_total
        (fun c hc => by simpa only [mem_range.1 hc, ite_true] using cells c hc _ i j e le) ?_
        (by rify at few; /-> few : ↑(up_sum_terms X.job x) ≤ 4  ⊢ ‖∑ i_1 ∈ range (up_sum_terms X.job x), O i_1 (up_sum_lowest g + i) (up_sum_kind g / 2 + j)‖ + (↑(up_sum_terms X.job x) + 0.6) / 2 ^ 23 < 32 -/ linarith)
      --> ⊢ ∑ i ∈ range (up_sum_terms X.job x), (0.6 * (|up_sum_weight X.job x i| * (up_couple_norm (up_sum_couple X.job x i) + up_couple_error (up_sum_couple X.job x i)) / up_sum_size X.job x) + 1) / 2 ^ 23 ≤ (↑(up_sum_terms X.job x) + 0.6) / 2 ^ 23
      grw [← sum_div, sum_add_distrib, ← mul_sum, shares]
      --> ⊢ (0.6 * 1 + ∑ x ∈ range (up_sum_terms X.job x), 1) / 2 ^ 23 ≤ (↑(up_sum_terms X.job x) + 0.6) / 2 ^ 23
      simp [add_comm]
  -- Finally we change to the common unit.
  --> quiet : up_sum_noise g (up_sum_terms X.job x) ≤ 1e5
  --> total : InLanes ((tiltTwice 256 (X.tilt g)) (∑ c ∈ range (up_sum_terms X.job x), O c)) (lanesRow (up_sum_orders g - up_sum_lowest g) (up_stage_row X.job 5 g 0 0) X.twice fun j => up_twist (8192 * X.turns + 128 * X.twist + 32 * (2 * up_sum_twist g + up_sum_kind g % 2) + j)) (up_sum_noise g (up_sum_terms X.job x) / 2 ^ 23)
  have unit := abs_of_pos (div_pos pos (b := 31) (by simp))
  --> unit : |up_sum_size X.job x / 31| = up_sum_size X.job x / 31
  have short := isShort_short (unit.trans_le (by linarith)) (.inl rfl)
  --> short : IsShort (up_short (up_sum_size X.job x / 31)) (up_sum_size X.job x / 31) 1
  have twists : 2 * up_sum_twist g + up_sum_kind g % 2 < 4 := by unfold up_sum_twist; /-> ⊢ 2 * (up_at_layer (up_sum_plan g) % 2) + up_sum_kind g % 2 < 4 -/ omega
  simp only [value, up_node_task, hx, hg, mul_comm 4, digits_spec twists,
    up_task_spec (b := up_sum_orders g - up_sum_lowest g) ⟨short.1, by omega⟩]
  --> ⊢ InLanes … (up_lanes_total 2 (lanesDot (lanesRow (up_sum_orders g - up_sum_lowest g) (up_stage_row X.job 5 g 0 0) X.twice fun j => up_twist (8192 * X.turns + 128 * X.twist + 32 * (2 * up_sum_twist g + up_sum_kind g % 2) + j)) 144115188344291328 (up_short (up_sum_size X.job x / 31)))) …
  refine (total.scale short (unit.trans_le (by linarith))
    (by linarith [small (X.isTilt g)])).widen ?_
  --> ⊢ ‖∑ c ∈ range (up_sum_terms X.job x), X.summand x c - (tiltTwice 256 (X.tilt g)) (∑ c ∈ range (up_sum_terms X.job x), O c) * ↑(up_sum_size X.job x / 31)‖ + (… / 2 ^ 23 * |up_sum_size X.job x / 31| + 1 / 2 ^ 23) ≤ (up_sum_size X.job x / 31 * up_sum_noise g (up_sum_terms X.job x) + 1) / 8388608 + …
  grw [map_sum, sum_mul, ← sum_sub_distrib, norm_sum_le_of_le _ near, unit]
  --> ⊢ ∑ b ∈ range (up_sum_terms X.job x), |up_sum_weight X.job x b| * up_couple_error (up_sum_couple X.job x b) + (… * (up_sum_size X.job x / 31) + 1 / 2 ^ 23) ≤ …
  exact le_of_eq (by ring)

end Ready

end Node

end Jellium.TwoSided

end Jellium.Upper.TwoSided.Overlaps.Synthesis

section Jellium.Upper.TwoSided.Values

/-!
# The sums at a node

We place two solved dipoles at a node of the grid. Each role asks for sums of a few overlaps of
their members. The radius of such a sum is the same at all the nodes of a job, and covers the errors
of the tables, of the cutoffs and of rounding.

A `Scene` is such a node with its solved dipoles, and the result is `Scene.role_spec`.
-/

open MeasureTheory Finset Jellium.Kick Jellium.Math Numerics Jellium.Dipoles
open Complex (I)
open scoped Shortcuts

namespace Jellium.TwoSided

/-- The assertions about the jobs. -/
structure JobChecks : Prop where
  starts : up_job_start 0 = 0 ∧ up_job_start up_jobs = up_spins * up_spins * up_blocks ∧
    ∀ job < up_jobs, up_job_start job ≤ up_job_start (job + 1) ∧
      up_job_block job + up_job_blocks job ≤ up_blocks
  wiring : WiringChecks
  sums : ∀ job < up_jobs, ∀ role < 19, ∀ e < 4, up_fits (up_shelf job) (4 * role + e) 1
    (up_role_rows job role e) (up_role_columns job role e) = 1
  weights : ∀ a < up_dipoles, ∀ n < 3, ∀ j < up_weight_count a n, 0 < up_mode_weight a n j
  entries : ∀ job < up_jobs, ∀ e < 4, up_entry_ready job e = 1 ∧ up_ranks_ready job e = 1 ∧
    (∀ use < 11, up_level_ready job e use = 1) ∧ (∀ n < 16, 0 < up_job_limit job e n) ∧
    (∀ n < 5, 0 < up_link_limit job (e / 2) (e % 2) n) ∧
    ∀ role < 19, 0 < up_above (up_role_slack job role e)

/-- The wakes give most of the overlap of the nonlocal parts of two amplitudes. -/
def HasWakes (J : ℕ → Space → ℝ) (F : ℕ → Space → ℂ) : Prop :=
  letI N (a s) (f : Space → Space) :=
    amplitude (seasOf a s) (kickOf J a s <| f ·) - excitation (seasOf a s) (F (up_field a s) <| f ·)
  ∀ a < up_wake_shells, ∀ s < 2, ∀ b < up_wake_shells, ∀ t < 2, ∀ g g' : RigidMotion,
    ‖hsInner (N a s (-g.symm ·)) (N b t g'.symm) -
        ∑ c ∈ range 2, overlap g g' (F (up_wake a s c)) (F (up_wake b t c))‖ ≤
      up_wake_miss b t a s

/-- The pair functions, and the sea solved in the field of each dipole. -/
structure Solved where
  /-- The pair functions. -/
  J : ℕ → Space → ℝ
  /-- The members. -/
  F : ℕ → Space → ℂ
  /-- The two parts of the dressed holes of each dipole. -/
  h : ℕ → ℕ → Orbital
  /-- The holes of the modes. -/
  γ : ℕ → ℕ → ℕ → Orbital
  central : ∀ s < 3, Growth.IsCentral (J s)
  areTabulated : AreTabulated F
  isModal : ∀ a < up_dipoles, IsModal J F a (h a) (γ a)
  hasPhases : HasPhases J
  hasWakes : HasWakes J F

/-- Two solved dipoles at a node that the tables cover. -/
structure Scene extends Node, Solved where
  checks : JobChecks
  ready : toNode.Ready

namespace Node

variable (X : Node)

/-- The table `radius` of `up_job_bound`. -/
noncomputable def radius (k : ℕ) : ℕ := up_sum_radius X.job k

/-- Sum `k` encloses `z`. -/
def Holds (z : ℂ) (k : ℕ) : Prop := InLanes z (X.value k) (ulps (X.radius k))

/-- The number of the first sum in a box. -/
noncomputable def origin (box : ℕ) : ℕ := up_row (up_shelf X.job) box 0 0

/-- How much later the sum in row `i` and column `j` comes. -/
noncomputable def offset (box i j : ℕ) : ℕ := i * up_box (up_shelf X.job) box 2 + j

end Node

namespace Scene

variable (S : Scene) {side k u v : ℕ}

/-- The overlap of member `m` on one side with member `n` on the other. -/
noncomputable def meet (side m n : ℕ) : ℂ :=
  overlap (S.motion side) (S.motion (1 - side)) (S.F m) (S.F n)

/-- The true overlap of two members of the sea, or the tabulated overlap of two vertices. -/
noncomputable def exact (side u v : ℕ) : ℂ :=
  if u / 2 % 2 = 0 then
    S.meet side (2 * (u / 2 / 2) + u % 2) (2 * (v / 2 / 2) + v % 2) else S.tabulated side u v

theorem job_lt : S.job < up_jobs := S.ready.job_lt

theorem distance_spec :
    letI i := up_block_distance S.block
    i < up_distances ∧ 0 < up_distance i ∧ up_distance i ≤ up_job_reach S.job :=
  (flag_eq_one.1 (S.ready.block_ready two_pos)).2.2.2.2.2

theorem norm_motion_sub (h : side < 2) :
    ‖S.motion side 0 - S.motion (1 - side) 0‖ = up_distance (up_block_distance S.block) := by
  interval_cases side <;> simp [Node.motion, norm_sub_rev (place 0 _ _ 0), place_sub_place,
    norm_onAxis, S.distance_spec.2.1.le]

/-- Two tables on the same wave numbers have the overlap of their partial waves. -/
theorem tabulated_eq
    (h : up_ladder_size (up_shape_ladder (u / 2)) = up_ladder_size (up_shape_ladder (v / 2))) :
    let w (u : ℕ) := wave (up_shape_order (u / 2)) (u % 2) (up_shape_size (u / 2))
      (if u / 2 % 2 = 0 then up_profile (u / 2 / 2) else up_vertex (u / 2 / 2))
    S.tabulated side u v = waveOverlap (up_ladder_size (up_shape_ladder (u / 2)))
      (up_rung (up_shape_ladder (u / 2))) (S.motion side) (S.motion (1 - side)) (w u) (w v) := by
  intro w
  --> w : ℕ → ℕ → Space → ℝ
  --> ⊢ S.tabulated side u v = waveOverlap (up_ladder_size (up_shape_ladder (u / 2))) (up_rung (up_shape_ladder (u / 2))) (S.motion side) (S.motion (1 - side)) (w u) (w v)
  have key {u j} (hj : j < up_ladder_size (up_shape_ladder (u / 2))) :
      shapeWave (u / 2) (u % 2) j = w u j := by
    unfold w shapeWave wave
    --> ⊢ (fun ω => ∑ l ∈ Ico (up_shape_order (u / 2)) (up_shape_size (u / 2)), up_shape (u / 2) l j * realY l (up_shape_order (u / 2)) (u % 2) ω) = fun ω => ∑ l ∈ Ico (up_shape_order (u / 2)) (up_shape_size (u / 2)), (if u / 2 % 2 = 0 then up_profile (u / 2 / 2) else up_vertex (u / 2 / 2)) l j * realY l (up_shape_order (u / 2)) (u % 2) ω
    refine funext fun _ => Finset.sum_congr rfl fun l hl => ?_
    --> x✝ : Space;  l : ℕ;  hl : l ∈ Ico (up_shape_order (u / 2)) (up_shape_size (u / 2))
    --> ⊢ up_shape (u / 2) l j * realY l (up_shape_order (u / 2)) (u % 2) x✝ = … * realY l (up_shape_order (u / 2)) (u % 2) x✝
    simp only [up_shape, mem_Ico.1 hl, hj, ite_apply, and_self, ite_true]
  unfold Node.tabulated waveOverlap
  refine Finset.sum_congr rfl fun j hj => ?_
  --> j : ℕ;  hj : j ∈ range (up_ladder_size (up_shape_ladder (u / 2)))  ⊢ (long)
  rw [key (mem_range.1 hj), key (u := v) (h ▸ mem_range.1 hj)]

/-- For members of the sea, the sum is their overlap. -/
theorem exact_sea (m n : ℕ) :
    S.exact side (up_sea_member m) (up_sea_member n) = S.meet side m n := by
  unfold exact up_sea_member
  --> ⊢ (if (4 * (m / 2) + m % 2) / 2 % 2 = 0 then S.meet side (2 * ((4 * (m / 2) + m % 2) / 2 / 2) + (4 * (m / 2) + m % 2) % 2) (2 * ((4 * (n / 2) + n % 2) / 2 / 2) + (4 * (n / 2) + n % 2) % 2) else S.tabulated side (4 * (m / 2) + m % 2) (4 * (n / 2) + n % 2)) = S.meet side m n
  rw [ite_eq_left (by omega)]
  --> ⊢ … = S.meet side m n
  congr 1 <;> omega

/-- For vertices, the sum is their interaction. -/
theorem exact_vertex (v w : ℕ) :
    S.exact 0 (up_vertex_member v) (up_vertex_member w) =
      vertexOverlap (S.motion 0) (S.motion 1) v w := by
  have e (v) : let u := up_vertex_member v; u / 2 % 2 = 1 ∧ u / 2 / 2 = v ∧ u % 2 = 0 := by
    unfold up_vertex_member; /-> ⊢ let u := 4 * v + 2; u / 2 % 2 = 1 ∧ u / 2 / 2 = v ∧ u % 2 = 0 -/ omega
  have zone (v) : up_vertex_zone v < 2 := by grind [up_vertex_zone]
  rw [exact, S.tabulated_eq] <;> simp +unfoldPartialApp only [up_shape_ladder, up_shape_order,
    up_shape_size, e, one_ne_zero, reduceIte, up_ladder_size, up_rung, zone]
  --> ⊢ waveOverlap up_vertex_count (fun j => up_vertex_number (up_vertex_zone v) j) (S.motion 0) (S.motion (1 - 0)) (wave 0 0 (up_vertex_size v) (up_vertex v)) (wave 0 0 (up_vertex_size w) (up_vertex w)) = …
  rfl

/-- Within the job's reach, the overlap of two tables is close to that of the true functions. -/
theorem norm_exact_sub_le (hs : side < 2) (hl : up_shape_ladder (u / 2) = up_shape_ladder (v / 2))
    (h : u / 2 % 2 = 1 ∨ max (u / 2) (v / 2) / 2 < up_profiles ∧
      up_meets (u / 2 / 2) (v / 2 / 2) (up_job_reach S.job) = 1) :
    ‖S.exact side u v - S.tabulated side u v‖ ≤
      up_shapes_error (u / 2) (v / 2) (up_job_reach S.job) := by
  unfold exact up_shapes_error
  --> ⊢ ‖(if u / 2 % 2 = 0 then S.meet side (2 * (u / 2 / 2) + u % 2) (2 * (v / 2 / 2) + v % 2) else S.tabulated side u v) - S.tabulated side u v‖ ≤ if u / 2 % 2 = 0 then up_overlap_error (u / 2 / 2) (v / 2 / 2) (up_job_reach S.job) else 0
  split_ifs with hu
  swap
  --> hu : ¬u / 2 % 2 = 0  ⊢ ‖S.tabulated side u v - S.tabulated side u v‖ ≤ 0
  · simp
  --> hu : u / 2 % 2 = 0  ⊢ ‖… - S.tabulated side u v‖ ≤ …
  have hv : v / 2 % 2 = 0 := by grind [up_shape_ladder, up_vertex_zone]
  have e (p u) : (2 * p + u % 2) / 2 = p ∧ (2 * p + u % 2) % 2 = u % 2 := by omega
  have := @S.areTabulated.close (2 * (u / 2 / 2) + u % 2) (2 * (v / 2 / 2) + v % 2)
  rw [S.tabulated_eq (congrArg _ hl)]
  simp only [up_shape_ladder, up_shape_order, up_shape_size, memberWave, e, hu, hv,
    ite_true] at this hl ⊢
  --> hl : up_profile_sea (u / 2 / 2) * up_kinds + up_profile_kind (u / 2 / 2) + 2 = up_profile_sea (v / 2 / 2) * up_kinds + up_profile_kind (v / 2 / 2) + 2
  --> ⊢ (long)
  have digits (p) := Math.digits_spec (a := up_profile_sea p) (S.areTabulated.kind_lt p)
  --> digits : ∀ (p : ℕ), (up_profile_sea p * up_kinds + up_profile_kind p) / up_kinds = up_profile_sea p ∧ (up_profile_sea p * up_kinds + up_profile_kind p) % up_kinds = up_profile_kind p
  --> ⊢ (long)
  obtain ⟨sea, kind⟩ := Nat.add_right_cancel hl ▸ digits (v / 2 / 2)
  --> sea : (up_profile_sea (u / 2 / 2) * up_kinds + up_profile_kind (u / 2 / 2)) / up_kinds = up_profile_sea (v / 2 / 2)
  --> kind : (up_profile_sea (u / 2 / 2) * up_kinds + up_profile_kind (u / 2 / 2)) % up_kinds = up_profile_kind (v / 2 / 2)
  --> ⊢ (long)
  simp +unfoldPartialApp only [up_ladder_size, up_rung, Nat.add_sub_cancel, digits,
    (Nat.le_add_left 2 _).not_gt, ite_false] at sea kind ⊢
  --> sea : up_profile_sea (u / 2 / 2) = up_profile_sea (v / 2 / 2)
  --> kind : up_profile_kind (u / 2 / 2) = up_profile_kind (v / 2 / 2)
  --> ⊢ ‖… - waveOverlap (up_wave_count (up_profile_kind (u / 2 / 2))) (fun j => up_fermi (up_profile_sea (u / 2 / 2)) * up_wave_number (up_profile_kind (u / 2 / 2)) j) (S.motion side) (S.motion (1 - side)) (wave (up_profile_order (u / 2 / 2)) (u % 2) (up_profile_size (u / 2 / 2)) (up_profile (u / 2 / 2))) (wave (up_profile_order (v / 2 / 2)) (v % 2) (up_profile_size (v / 2 / 2)) (up_profile (v / 2 / 2)))‖ ≤ …
  exact this (by omega) (by omega) kind sea (by omega)
    ((S.norm_motion_sub hs).trans_le S.distance_spec.2.2)

/-- Term `c` of the sum that a role asks for. -/
noncomputable def roleTerm (role e i j c : ℕ) : ℂ :=
  I ^ up_role_power role e c * up_role_weight S.job role e i j c *
    S.exact (e / 2) (up_own_member S.job role e i j c) (up_other_member S.job role e i j c)

/-- The members of a `roleTerm` exist. -/
def HasTerm (role e i j c : ℕ) : Prop :=
  up_own_member S.job role e i j c / 2 % 2 = 0 →
  max (up_own_member S.job role e i j c) (up_other_member S.job role e i j c) / 4 < up_profiles

/-- A term is near its value according to the tables. -/
theorem term_spec {x g c : ℕ} (h : up_term_ready S.job x g c = 1) :
    letI q := (up_couple_shape · (up_sum_couple S.job x c))
    S.HasTerm (up_sum_role x) (up_sum_entry x) (up_at_row x) (up_at_cell x) c ∧
    ‖S.roleTerm (up_sum_role x) (up_sum_entry x) (up_at_row x) (up_at_cell x) c - S.summand x c‖ ≤
      |up_sum_weight S.job x c| * up_shapes_error (q (up_sum_entry x / 2))
        (q (1 - up_sum_entry x / 2)) (up_job_reach S.job) := by
  obtain ⟨⟨C, hk, -⟩, -, -, p, q, -, -, -, -, meets⟩ :=
    And.intro (S.ready.exists_couple h) (flag_eq_one.1 h)
  --> C : Couple;  hk : C.k = up_sum_couple S.job x c
  --> p : up_sum_member S.job x c 0 = 2 * up_couple_shape 0 (up_sum_couple S.job x c) + up_sum_twist g
  --> q : up_sum_member S.job x c 1 = 2 * up_couple_shape 1 (up_sum_couple S.job x c) + up_sum_kind g % 2
  --> meets : up_couple_shape (up_sum_entry x / 2) (up_sum_couple S.job x c) % 2 = 1 ∨ max (up_couple_shape (up_sum_entry x / 2) (up_sum_couple S.job x c)) (up_couple_shape (1 - up_sum_entry x / 2) (up_sum_couple S.job x c)) / 2 < up_profiles ∧ up_meets (up_couple_shape (up_sum_entry x / 2) (up_sum_couple S.job x c) / 2) (up_couple_shape (1 - up_sum_entry x / 2) (up_sum_couple S.job x c) / 2) (up_job_reach S.job) = 1
  let u := up_sum_member S.job x c
  obtain ⟨hs, hs', ne⟩ : up_sum_entry x / 2 < 2 ∧ 1 - up_sum_entry x / 2 < 2 ∧
      1 - up_sum_entry x / 2 ≠ up_sum_entry x / 2 := by unfold up_sum_entry; /-> ⊢ up_at_box x % 4 / 2 < 2 ∧ 1 - up_at_box x % 4 / 2 < 2 ∧ 1 - up_at_box x % 4 / 2 ≠ up_at_box x % 4 / 2 -/ omega
  have shape (side) (h : side < 2) : up_couple_shape side C.k = u side / 2 := by
    interval_cases side <;> simp only [u, p, q, hk, up_sum_twist] <;> omega
  have ladder (side) (h : side < 2) := shape side h ▸ (flag_eq_one.1 (C.side_ready h)).1
  --> ladder : ∀ side < 2, up_shape_ladder (u side / 2) = up_shape_ladder (up_couple_shape 0 C.k)
  have swap (side) (h : side < 2) :
      S.tabulated side (u side) (u (1 - side)) = S.tabulated 0 (u 0) (u 1) := by
    simp only [Node.tabulated, ladder _ h, ladder _ two_pos]
    interval_cases side
    --> h : 0 < 2  ⊢ (long)
    exacts [rfl, waveOverlap_comm ..]
  simp only [← hk, shape _ hs, shape _ hs'] at meets ⊢
  --> meets : u (up_sum_entry x / 2) / 2 % 2 = 1 ∨ max (u (up_sum_entry x / 2) / 2) (u (1 - up_sum_entry x / 2) / 2) / 2 < up_profiles ∧ up_meets (u (up_sum_entry x / 2) / 2 / 2) (u (1 - up_sum_entry x / 2) / 2 / 2) (up_job_reach S.job) = 1
  --> ⊢ … ∧ … ≤ |up_sum_weight S.job x c| * up_shapes_error (u (up_sum_entry x / 2) / 2) (u (1 - up_sum_entry x / 2) / 2) (up_job_reach S.job)
  have near := swap _ hs ▸ S.norm_exact_sub_le hs (by rw [ladder _ hs, ladder _ hs']) meets
  --> near : ‖S.exact (up_sum_entry x / 2) (u (up_sum_entry x / 2)) (u (1 - up_sum_entry x / 2)) - S.tabulated 0 (u 0) (u 1)‖ ≤ up_shapes_error (u (up_sum_entry x / 2) / 2) (u (1 - up_sum_entry x / 2) / 2) (up_job_reach S.job)
  rw [roleTerm, HasTerm, ← show u _ = _ from ite_eq_left rfl, ← show u _ = _ from ite_eq_right ne]
  --> ⊢ (u (up_sum_entry x / 2) / 2 % 2 = 0 → max (u (up_sum_entry x / 2)) (u (1 - up_sum_entry x / 2)) / 4 < up_profiles) ∧ ‖I ^ up_role_power (up_sum_role x) (up_sum_entry x) c * ↑(up_role_weight S.job (up_sum_role x) (up_sum_entry x) (up_at_row x) (up_at_cell x) c) * S.exact (up_sum_entry x / 2) (u (up_sum_entry x / 2)) (u (1 - up_sum_entry x / 2)) - S.summand x c‖ ≤ …
  refine ⟨fun _ => by omega, le_of_eq_of_le (congrArg _ ?_)
    (norm_mul_le_of_le (a₁ := I ^ (up_sum_power x c % 2) * up_sum_weight S.job x c) (by simp) near)⟩
  --> ⊢ … = I ^ (up_sum_power x c % 2) * ↑(up_sum_weight S.job x c) * (S.exact (up_sum_entry x / 2) (u (up_sum_entry x / 2)) (u (1 - up_sum_entry x / 2)) - S.tabulated 0 (u 0) (u 1))
  rw [← up_sum_power, ← (up_sum_power x c).mod_add_div 2, pow_add, pow_mul, Complex.I_sq,
    Nat.mod_add_div]
  --> ⊢ I ^ (up_sum_power x c % 2) * (-1) ^ (up_sum_power x c / 2) * … * … - S.summand x c = …
  push_cast [Node.summand, up_sum_weight, u]
  ring

/-- The sum that a role asks for. -/
noncomputable def roleSum (role e i j : ℕ) : ℂ :=
  ∑ c ∈ range (up_role_terms S.job role), S.roleTerm role e i j c

/-- **The checker encloses the sum that a role asks for.** -/
theorem role_spec (role e i j : ℕ)
    (h : role < 19 ∧ e < 4 ∧ i < up_role_rows S.job role e ∧ j < up_role_columns S.job role e := by
      grind [up_role_rows, up_role_columns]) :
    (∀ c ∈ range (up_role_terms S.job role), S.HasTerm role e i j c) ∧
    S.Holds (S.roleSum role e i j) (S.origin (4 * role + e) + S.offset (4 * role + e) i j) := by
  obtain ⟨lt, fits⟩ :=
    up_address_row (S.checks.sums _ S.job_lt role h.1 e h.2.1) one_pos h.2.2.1 h.2.2.2
  --> lt : up_row (up_shelf S.job) (4 * role + e) 0 i + j < up_shelf_cells (up_shelf S.job)
  --> fits : IsAddress (up_address (up_shelf S.job) (up_row (up_shelf S.job) (4 * role + e) 0 i + j)) (4 * role + e) 0 i j
  rw [show S.origin _ + S.offset _ i j = up_row (up_shelf S.job) (4 * role + e) 0 i + j by
    simp [Node.origin, Node.offset, up_row, up_box, add_assoc]]
  --> ⊢ … ∧ S.Holds (S.roleSum role e i j) (up_row (up_shelf S.job) (4 * role + e) 0 i + j)
  generalize up_row (up_shelf S.job) (4 * role + e) 0 i + j = k at lt fits
  --> k : ℕ;  lt : k < up_shelf_cells (up_shelf S.job)
  --> fits : IsAddress (up_address (up_shelf S.job) k) (4 * role + e) 0 i j
  --> ⊢ (∀ c ∈ range (up_role_terms S.job role), S.HasTerm role e i j c) ∧ S.Holds (S.roleSum role e i j) k
  obtain ⟨pos, -, -, terms⟩ := flag_eq_one.1 ((S.checks.wiring.sums _ S.job_lt).2 k lt)
  --> pos : 0 < up_sum_radius S.job k
  --> terms : ∏ c ∈ range (up_sum_terms S.job (up_address (up_shelf S.job) k)), up_term_ready S.job (up_address (up_shelf S.job) k) (up_first_sum S.job + k) c = 1
  generalize hx : up_address (up_shelf S.job) k = x at fits terms
  --> x : ℕ;  hx : up_address (up_shelf S.job) k = x;  fits : IsAddress x (4 * role + e) 0 i j
  --> terms : ∏ c ∈ range (up_sum_terms S.job x), up_term_ready S.job x (up_first_sum S.job + k) c = 1
  obtain ⟨rfl, rfl, rfl, rfl⟩ :
      up_sum_role x = role ∧ up_sum_entry x = e ∧ up_at_row x = i ∧ up_at_cell x = j := by
    unfold up_sum_role up_sum_entry; /-> ⊢ up_at_box x / 4 = role ∧ up_at_box x % 4 = e ∧ up_at_row x = i ∧ up_at_cell x = j -/ omega
  --> ⊢ (∀ c ∈ range (up_role_terms S.job (up_sum_role x)), S.HasTerm (up_sum_role x) (up_sum_entry x) (up_at_row x) (up_at_cell x) c) ∧ S.Holds (S.roleSum (up_sum_role x) (up_sum_entry x) (up_at_row x) (up_at_cell x)) k
  choose has near using fun c hc => S.term_spec (prod_eq_one_iff.1 terms c hc)
  --> has : ∀ c ∈ range (up_sum_terms S.job x), S.HasTerm (up_sum_role x) (up_sum_entry x) (up_at_row x) (up_at_cell x) c
  --> near : ∀ c ∈ range (up_sum_terms S.job x), ‖S.roleTerm (up_sum_role x) (up_sum_entry x) (up_at_row x) (up_at_cell x) c - S.summand x c‖ ≤ |up_sum_weight S.job x c| * up_shapes_error ((fun x_1 => up_couple_shape x_1 (up_sum_couple S.job x c)) (up_sum_entry x / 2)) ((fun x_1 => up_couple_shape x_1 (up_sum_couple S.job x c)) (1 - up_sum_entry x / 2)) (up_job_reach S.job)
  refine ⟨has, (S.ready.inLanes_value lt rfl hx).widen (le_trans ?_ (le_ulps_above pos))⟩
  grw [roleSum, ← up_sum_terms, ← sum_sub_distrib, norm_sum_le_of_le _ near]
  simp only [hx, up_term_error, mul_add, sum_add_distrib]
  exact (add_rotate' ..).le

end Scene

end Jellium.TwoSided

end Jellium.Upper.TwoSided.Values

section Jellium.Upper.TwoSided.Column

/-!
# Vectors and matrices of words

The entries carry no radii. In a product, one factor is taken as exact, and the error of the other
is bounded in the Euclidean norm. So by the inequality of Cauchy and Schwarz, the inner loops need
not keep track of errors.

A `Column` is such a vector and a `Panel` such a matrix, and we call the bound on its errors its
*drift*. The arithmetic is in `Columns.py`.
-/

open Finset Numerics
open scoped Shortcuts

namespace Jellium.TwoSided

variable {ι : Type*} {s : Finset ι} {a b d k m n v w : ℕ} {x ε : ℝ} {z z' : ℂ}

/-- Division in fixed point, rounded upwards. -/
theorem div_le_part (h : x ≤ n / ε) (hε : 0 ≤ ε := by positivity) : x / k ≤ up_part n k / ε := by
  grw [h, div_right_comm]
  --> ⊢ ↑n / ↑k / ε ≤ ↑(up_part n k) / ε
  obtain rfl | hk := k.eq_zero_or_pos
  --> ⊢ ↑n / ↑0 / ε ≤ ↑(up_part n 0) / ε
  · simp [up_part]
  --> hk : k > 0
  gcongr
  --> ⊢ ↑n / ↑k ≤ ↑(up_part n k)
  exact (div_le_iff₀' (mod_cast hk)).2 (mod_cast (ceilDiv_le_iff_le_mul hk).1 le_rfl)

theorem le_ulps₂_of_le_ulps (h : x ≤ ulps n) : x ≤ ulps₂ (0x800000 * n) :=
  h.trans_eq (by push_cast [ulps, ulps₂]; /-> ⊢ ↑n / 2 ^ 23 = 8388608 * ↑n / (2 ^ 23) ^ 2 -/ ring)

theorem sum_le_mass {f : ι → ℝ} {g : ι → ℕ} (h : ∀ i ∈ s, f i ^ 2 ≤ ulps₂ (g i)) :
    ∑ i ∈ s, (f i / k) ^ 2 ≤ ulps₂ (up_mass k (∑ i ∈ s, g i)) :=
  le_of_eq_of_le (by simp [div_pow, sum_div, ← sq]) (div_le_part (sum_le_ulps₂ h))

theorem rssLe_mass {f : ι → ℝ} {g : ι → ℕ} (h : ∀ i ∈ s, f i ^ 2 ≤ ulps₂ (g i)) :
    RssLe s (f · / k) (ulps (up_root (up_mass k (∑ i ∈ s, g i)))) := ⟨sqrt_le_ulps (sum_le_mass h)⟩

theorem rssLe_rounding (n a k : ℕ) :
    RssLe (range n) (fun _ => ulps a / k) (ulps (up_root (up_mass k (n * up_squared a)))) := by
  simpa using rssLe_mass (s := range n) (k := k) fun _ _ => (@ulps₂_squared a).ge

/-! ### Single words -/

/-- The number that the lanes of any word stand for. -/
noncomputable def lanesValue (w : ℕ) : ℂ := gridPoint (up_lanes_re w) (up_lanes_im w) 0x10000000

/-- The product of two words, which `up_job_bound` calls `cross`. -/
noncomputable def lanesCross (v w : ℕ) : ℕ :=
  let a := up_lanes_re v
  let b := up_lanes_im v
  let c := up_lanes_re w
  let d := up_lanes_im w
  (a * c + 0x10000000 * (b + d) + 0x8000000400000 - (b * d + 0x10000000 * (a + c))) / 0x800000 +
    0x20000000 * ((a * d + b * c + 0x208000000400000 - 0x10000000 * (a + c + (b + d))) / 0x800000)

theorem InLanes.value (h : InLanes z w ε) : ‖z - lanesValue w‖ ≤ ε ∧ ‖lanesValue w‖ < 32 := by
  obtain ⟨a, b, rfl, h⟩ := h
  --> a b : ℕ;  h : ‖z - gridPoint a b 268435456‖ ≤ ε ∧ ‖gridPoint a b 268435456‖ < 32
  --> ⊢ ‖z - lanesValue (a + 536870912 * b)‖ ≤ ε ∧ ‖lanesValue (a + 536870912 * b)‖ < 32
  simpa only [lanesValue, up_lanes_eq h.2]

/-- A word and a radius make a disc. -/
theorem inDisc_lanes (h : ‖z - lanesValue w‖ ≤ ulps n) : InDisc z (up_lanes_disc w n) := by
  rw [lanesValue] at h
  --> h : ‖z - gridPoint (up_lanes_re w) (up_lanes_im w) 268435456‖ ≤ ulps n
  rw [up_lanes_disc]
  --> ⊢ InDisc z (up_disc (up_lanes_re w) (up_lanes_im w) 268435456 n)
  exact inDisc_disc h

/-- The squared modulus of a word is exact. -/
theorem norm_lanesValue_sq : ‖lanesValue w‖ ^ 2 = ulps₂ (up_lanes_square w) := by
  simp only [norm_sq_eq_abs_parts, sq_abs, lanesValue, gridPoint, ulps₂, up_lanes_square]
  --> ⊢ ((↑(up_lanes_re w) - ↑268435456) / 2 ^ 23) ^ 2 + ((↑(up_lanes_im w) - ↑268435456) / 2 ^ 23) ^ 2 = ↑(up_lanes_re w * up_lanes_re w + up_lanes_im w * up_lanes_im w + 144115188075855872 - 536870912 * (up_lanes_re w + up_lanes_im w)) / (2 ^ 23) ^ 2
  generalize up_lanes_re w = a, up_lanes_im w = b
  --> a b : ℕ
  --> ⊢ ((↑a - ↑268435456) / 2 ^ 23) ^ 2 + ((↑b - ↑268435456) / 2 ^ 23) ^ 2 = ↑(a * a + b * b + 144115188075855872 - 536870912 * (a + b)) / (2 ^ 23) ^ 2
  rw [Nat.cast_sub (by linarith [two_mul_le_add_sq a (2 ^ 28), two_mul_le_add_sq b (2 ^ 28)])]
  --> ⊢ … = (↑(a * a + b * b + 144115188075855872) - ↑(536870912 * (a + b))) / (2 ^ 23) ^ 2
  push_cast
  --> ⊢ ((↑a - 268435456) / 2 ^ 23) ^ 2 + ((↑b - 268435456) / 2 ^ 23) ^ 2 = (↑a * ↑a + ↑b * ↑b + 144115188075855872 - 536870912 * (↑a + ↑b)) / (2 ^ 23) ^ 2
  ring

/-- A lower bound on the squared modulus of a number near a word. -/
theorem least_square_le (h : ‖z - lanesValue w‖ ≤ ulps n) :
    ulps₂ (up_least_square w n) ≤ ‖z‖ ^ 2 := by
  unfold up_least_square
  --> ⊢ ulps₂ (have part := fun a => max a (536870912 - a) - 268435456; up_lanes_square w - 2 * ((part (up_lanes_re w) + part (up_lanes_im w)) * n)) ≤ ‖z‖ ^ 2
  extract_lets part
  --> part : ℕ → ℕ
  --> ⊢ ulps₂ (up_lanes_square w - 2 * ((part (up_lanes_re w) + part (up_lanes_im w)) * n)) ≤ ‖z‖ ^ 2
  have key (a : ℕ) : |(a - (0x10000000 : ℕ) : ℝ) / 2 ^ 23| ≤ ulps (part a) := by
    have : a ≤ part a + 0x10000000 ∧ 0x10000000 ≤ part a + a := by simp only [part]; /-> ⊢ a ≤ max a (536870912 - a) - 268435456 + 268435456 ∧ 268435456 ≤ max a (536870912 - a) - 268435456 + a -/ omega
    rify [abs_le, ulps] at this ⊢
    --> this : ↑a ≤ ↑(part a) + 268435456 ∧ 268435456 ≤ ↑(part a) + ↑a
    --> ⊢ -(↑(part a) / 2 ^ 23) ≤ (↑a - 268435456) / 2 ^ 23 ∧ (↑a - 268435456) / 2 ^ 23 ≤ ↑(part a) / 2 ^ 23
    constructor <;> linarith
  have steps :=
    mul_le_mul ((lanesValue w).norm_le_abs_re_add_abs_im.trans (add_le_ulps (key _) (key _))) h
      (norm_nonneg _) ulps_nonneg
  --> steps : ‖lanesValue w‖ * ‖z - lanesValue w‖ ≤ ulps (part (up_lanes_re w) + part (up_lanes_im w)) * ulps n
  rw [← ulps₂_mul] at steps
  --> steps : ‖lanesValue w‖ * ‖z - lanesValue w‖ ≤ ulps₂ ((part (up_lanes_re w) + part (up_lanes_im w)) * n)
  generalize (_ + _) * n = m at steps
  --> m : ℕ;  steps : ‖lanesValue w‖ * ‖z - lanesValue w‖ ≤ ulps₂ m
  --> ⊢ ulps₂ (up_lanes_square w - 2 * m) ≤ ‖z‖ ^ 2
  obtain le | le := le_total (up_lanes_square w) (2 * m)
  --> le : up_lanes_square w ≤ 2 * m
  · simp [le, ulps₂]
  --> le : 2 * m ≤ up_lanes_square w
  have := congrArg ulps₂ (Nat.sub_add_cancel le)
  --> this : ulps₂ (up_lanes_square w - 2 * m + 2 * m) = ulps₂ (up_lanes_square w)
  simp only [two_mul, ulps₂_add, ← norm_lanesValue_sq] at this ⊢
  --> this : ulps₂ (up_lanes_square w - (m + m)) + (ulps₂ m + ulps₂ m) = ‖lanesValue w‖ ^ 2
  --> ⊢ ulps₂ (up_lanes_square w - (m + m)) ≤ ‖z‖ ^ 2
  linarith [sq_nonneg (‖z‖ - ‖lanesValue w‖),
    mul_le_mul_of_nonneg_left (norm_le_insert z (lanesValue w)) (norm_nonneg (lanesValue w))]

/-- What approximate overlaps `c` with an orthonormal family leave of a vector. -/
theorem le_missed {y : ι → ℂ} {w : ι → ℕ} :
    letI c (i : ι) := lanesValue (w i) / k
    RssLe s (fun i => ‖y i - c i‖) (ulps d) →
    √(ulps₂ a + 2 * ∑ i ∈ s, ‖c i‖ * ‖y i - c i‖ - ∑ i ∈ s, ‖c i‖ ^ 2) ≤
      ulps (up_missed k a (∑ i ∈ s, up_lanes_square (w i)) d) := by
  intro h
  --> h : RssLe s (fun i => ‖y i - (fun i => lanesValue (w i) / ↑k) i‖) (ulps d)
  have := ((rssLe_mass (k := k) fun i _ => (@norm_lanesValue_sq (w i)).le).sum_mul_le h).trans
    ulps₂_mul.ge
  --> this : ∑ i ∈ s, ‖lanesValue (w i)‖ / ↑k * ‖y i - (fun i => lanesValue (w i) / ↑k) i‖ ≤ ulps₂ (up_root (up_mass k (∑ i ∈ s, up_lanes_square (w i))) * d)
  simp only [norm_div, Complex.norm_natCast, up_missed, up_left_over, two_mul]
  --> ⊢ √(ulps₂ a + (∑ x ∈ s, ‖lanesValue (w x)‖ / ↑k * ‖y x - lanesValue (w x) / ↑k‖ + ∑ x ∈ s, ‖lanesValue (w x)‖ / ↑k * ‖y x - lanesValue (w x) / ↑k‖) - ∑ x ∈ s, (‖lanesValue (w x)‖ / ↑k) ^ 2) ≤ ulps (up_root (a + (up_root (up_mass k (∑ i ∈ s, up_lanes_square (w i))) * d + up_root (up_mass k (∑ i ∈ s, up_lanes_square (w i))) * d) - (∑ i ∈ s, up_lanes_square (w i)) / (k * k)))
  refine sqrt_sub_le_ulps (add_le_ulps₂ le_rfl (add_le_ulps₂ this this)) ?_
  --> ⊢ ulps₂ ((∑ i ∈ s, up_lanes_square (w i)) / (k * k)) ≤ ∑ x ∈ s, (‖lanesValue (w x)‖ / ↑k) ^ 2
  grw [ulps₂, Nat.cast_div_le, div_right_comm]
  --> ⊢ ↑(∑ i ∈ s, up_lanes_square (w i)) / (2 ^ 23) ^ 2 / ↑(k * k) ≤ ∑ x ∈ s, (‖lanesValue (w x)‖ / ↑k) ^ 2
  push_cast [sum_div, div_pow, norm_lanesValue_sq, ulps₂, ← sq, le_refl]

theorem norm_lanesValue_le : ‖lanesValue w‖ ≤ 64 := by
  have (a : ℕ) : |((a % 0x20000000 : ℕ) - (0x10000000 : ℕ) : ℝ) / 2 ^ 23| ≤ 32 := by
    have := a.mod_lt (y := 0x20000000) (by simp)
    --> this : a % 536870912 < 536870912
    generalize a % _ = a at this
    --> this : a < 536870912  ⊢ |(↑a - ↑268435456) / 2 ^ 23| ≤ 32
    rify [abs_le] at this ⊢
    --> this : ↑a < 536870912  ⊢ -32 ≤ (↑a - 268435456) / 2 ^ 23 ∧ (↑a - 268435456) / 2 ^ 23 ≤ 32
    constructor <;> linarith [a.cast_nonneg (α := ℝ)]
  exact (Complex.norm_le_abs_re_add_abs_im _).trans
    ((add_le_add (this _) (this _)).trans (by norm_num))

/-- An upper bound on the real part of a product. -/
theorem InDisc.re_mul_le (h : InDisc z w) (hr : ‖z' - lanesValue v‖ ≤ ulps n) :
    (z' * z).re ≤ up_product_top v n w / 0x1000000000 - 32 := by
  have p := (Complex.re_le_norm _).trans (h.norm_mul_sub_le hr (le_ulps_root norm_lanesValue_sq.le))
  --> p : (z' * z - lanesValue v * centre w).re ≤ ulps n * ulps (up_disc_size w) + ulps (up_root (up_lanes_square v)) * ulps (up_disc_radius w)
  have q (a b : ℕ) : (a - b : ℝ) / 0x400 ≤ ((a - b) / 0x400 + 1 : ℕ) := by
    grw [sub_le_cast_sub, div_le_iff₀ (by simp)]
    --> ⊢ ↑(a - b) ≤ ↑((a - b) / 1024 + 1) * 1024
    norm_cast
    --> ⊢ a - b ≤ ((a - b) / 1024 + 1) * 1024
    omega
  grw [up_product_top, ← q]
  --> ⊢ (z' * z).re ≤ (↑((fun a b c d => a * c + 33554432 * b + 268435456 * d) (up_lanes_re v) (up_lanes_im v) (up_disc_re w) (up_disc_im w) + 2251799813685248 + (n * up_disc_size w + up_root (up_lanes_square v) * up_disc_radius w)) - ↑((fun a b c d => a * c + 33554432 * b + 268435456 * d) (up_lanes_im v) (up_lanes_re v) (up_disc_im w) (up_disc_re w))) / 1024 / 68719476736 - 32
  push_cast [Complex.sub_re, Complex.mul_re, lanesValue, centre, gridPoint, ulps] at p ⊢
  --> p : z'.re * z.re - z'.im * z.im - ((↑(up_lanes_re v) - 268435456) / 2 ^ 23 * ((↑(up_disc_re w) - 33554432) / 2 ^ 23) - (↑(up_lanes_im v) - 268435456) / 2 ^ 23 * ((↑(up_disc_im w) - 33554432) / 2 ^ 23)) ≤ ↑n / 2 ^ 23 * (↑(up_disc_size w) / 2 ^ 23) + ↑(up_root (up_lanes_square v)) / 2 ^ 23 * (↑(up_disc_radius w) / 2 ^ 23)
  --> ⊢ z'.re * z.re - z'.im * z.im ≤ (↑(up_lanes_re v) * ↑(up_disc_re w) + 33554432 * ↑(up_lanes_im v) + 268435456 * ↑(up_disc_im w) + 2251799813685248 + (↑n * ↑(up_disc_size w) + ↑(up_root (up_lanes_square v)) * ↑(up_disc_radius w)) - (↑(up_lanes_im v) * ↑(up_disc_im w) + 33554432 * ↑(up_lanes_re v) + 268435456 * ↑(up_disc_re w))) / 1024 / 68719476736 - 32
  linarith

/-- The fixed-point product of two complex numbers errs by one unit in the last place. -/
theorem isSummand_cross (h : ‖lanesValue v * lanesValue w‖ ≤ 32) :
    IsSummand 1 (lanesValue v * lanesValue w) (lanesCross v w) (ulps 1) := by
  have key {t : ℝ} {m n : ℕ} (ht : |t| ≤ 32) (eq : (m : ℝ) - n = (t + 32) * 2 ^ 46 + 2 ^ 22) :
      |t * 2 ^ 23 + (1 : ℕ) * 2 ^ 28 - ((m - n) / 0x800000 : ℕ)| ≤ 1 / 2 := by
    refine abs_sub_natDiv_le_half _ _ ?_
    --> ⊢ t * 2 ^ 23 + ↑1 * 2 ^ 28 = ↑(m - n) / ↑8388608 - 1 / 2
    rw [Nat.cast_sub (by rify; linarith [neg_abs_le t]), eq]
    --> ⊢ t * 2 ^ 23 + ↑1 * 2 ^ 28 = ((t + 32) * 2 ^ 46 + 2 ^ 22) / ↑8388608 - 1 / 2
    ring
  refine isSummand_of_nearest (key ((Complex.abs_re_le_norm _).trans h) ?_)
    (key ((Complex.abs_im_le_norm _).trans h) ?_) (by norm_num [ulps])
  --> ⊢ ↑(up_lanes_re v * up_lanes_re w + 268435456 * (up_lanes_im v + up_lanes_im w) + 2251799817879552) - ↑(up_lanes_im v * up_lanes_im w + 268435456 * (up_lanes_re v + up_lanes_re w)) = ((lanesValue v * lanesValue w).re + 32) * 2 ^ 46 + 2 ^ 22
  all_goals push_cast [Complex.mul_re, Complex.mul_im, lanesValue, gridPoint]; ring

/-- A sum of products loses one unit for each term, unless it may overflow. -/
theorem norm_sub_crosses_le (v w : ℕ → ℕ)
    (h : ∑ j ∈ range n, ‖lanesValue (v j) * lanesValue (w j)‖ ≤ ulps m) :
    ‖∑ j ∈ range n, lanesValue (v j) * lanesValue (w j) -
        lanesValue (up_lanes_total n (∑ j ∈ range n, lanesCross (v j) (w j)))‖ ≤
      ulps (if m + n < 0x10000000 then n else 3 * (m + n)) := by
  have whole := (norm_sum_le ..).trans h
  --> whole : ‖∑ i ∈ range n, lanesValue (v i) * lanesValue (w i)‖ ≤ ulps m
  have := n.cast_nonneg (α := ℝ)
  --> this : 0 ≤ ↑n
  split_ifs with small <;> rify at small
  --> small : ↑m + ↑n < 268435456  ⊢ … ≤ ulps n
  · rw [← congrArg up_lanes_total (one_mul n)]
    --> ⊢ ‖… - lanesValue (up_lanes_total (1 * n) …)‖ ≤ ulps n
    refine (inLanes_total (fun j hj =>
          isSummand_cross (((single_le_sum (fun _ _ => norm_nonneg _) hj).trans h).trans ?_))
        (by simp [ulps, div_eq_mul_inv]) ?_).value.1 <;>
      unfold ulps at * <;> linarith
  --> small : ¬↑m + ↑n < 268435456  ⊢ … ≤ ulps (3 * (m + n))
  · exact (norm_sub_le_of_le whole norm_lanesValue_le).trans (by push_cast [ulps]; /-> ⊢ ↑m / 2 ^ 23 + 64 ≤ 3 * (↑m + ↑n) / 2 ^ 23 -/ linarith)

/-! ### Vectors -/

/-- A vector of words, which are `zoom` times too large. -/
structure Column where
  /-- The magnification. -/
  zoom : ℕ
  /-- The entries. -/
  word : ℕ → ℕ

namespace Column

variable (C D : Column) {y : ℕ → ℂ}

/-- The number that an entry stands for. -/
noncomputable def get (j : ℕ) : ℂ := lanesValue (C.word j) / C.zoom

/-- The first `n` entries are within `d` of the vector `y`. -/
abbrev Near (n : ℕ) (y : ℕ → ℂ) (d : ℕ) : Prop :=
  RssLe (range n) (fun j => ‖y j - C.get j‖) (ulps d)

/-- A bound on the norm of the first `n` entries. -/
noncomputable def length (n : ℕ) : ℕ :=
  up_root (up_mass C.zoom (∑ j ∈ range n, up_lanes_square (C.word j)))

/-- A bound on the squared norm of the entries from `i` to `n`. -/
noncomputable def squares (i n : ℕ) : ℕ :=
  up_mass C.zoom (∑ j ∈ range (n - i), up_lanes_square (C.word (i + j)))

/-- The sum of the products of the words. -/
noncomputable def crosses (n : ℕ) : ℕ := ∑ j ∈ range n, lanesCross (C.word j) (D.word j)

theorem norm_get (j : ℕ) : ‖C.get j‖ = ‖lanesValue (C.word j)‖ / C.zoom := by simp [get]

theorem near_length (n : ℕ) : C.Near n 0 (C.length n) :=
  (rssLe_mass fun _ _ => norm_lanesValue_sq.le).norm_le (by simp [norm_get])

theorem near_squares (n : ℕ) : C.Near n 0 (up_root (C.squares 0 n)) := by
  simpa only [squares, length, zero_add, Nat.sub_zero] using C.near_length n

variable {C D}

/-- By Cauchy–Schwarz, the error of a dot product needs only norms of whole columns. -/
theorem norm_dot_sub_le (ha : C.Near n 0 a) (hb : D.Near n 0 b)
    (h : RssLe (range n) (fun j => ‖y j - D.get j‖) x) (hk : C.zoom * D.zoom = k) :
    ‖∑ j ∈ range n, C.get j * y j - lanesValue (up_lanes_total n (C.crosses D n)) / k‖ ≤
      ulps a * x + ulps (up_rounding k n a b) / k := by
  simp only [Near, Pi.zero_apply, zero_sub, norm_neg] at ha hb
  --> ha : RssLe (range n) (fun j => ‖C.get j‖) (ulps a)
  --> hb : RssLe (range n) (fun j => ‖D.get j‖) (ulps b)
  have e (j) : C.get j * D.get j = lanesValue (C.word j) * lanesValue (D.word j) / k := by
    rw [get, get, div_mul_div_comm, ← hk, Nat.cast_mul]
  refine (norm_sub_le_norm_sub_add_norm_sub _ (∑ j ∈ range n, C.get j * D.get j) _).trans
    (add_le_add (sum_sub_distrib (G := ℂ) .. ▸
      (norm_sum_le_of_le _ fun j _ => by rw [← mul_sub, norm_mul]).trans (ha.sum_mul_le h)) ?_)
  --> ⊢ ‖∑ j ∈ range n, C.get j * D.get j - …‖ ≤ ulps (up_rounding k n a b) / ↑k
  have size := (ha.sum_mul_le hb).trans (mul_ulps_le le_rfl)
  --> size : ∑ i ∈ range n, ‖C.get i‖ * ‖D.get i‖ ≤ ulps (up_times a b)
  simp only [← norm_mul, e, ← sum_div, ← sub_div, norm_div, Complex.norm_natCast] at size ⊢
  --> size : (∑ i ∈ range n, ‖lanesValue (C.word i) * lanesValue (D.word i)‖) / ↑k ≤ ulps (up_times a b)
  --> ⊢ ‖∑ i ∈ range n, lanesValue (C.word i) * lanesValue (D.word i) - …‖ / ↑k ≤ ulps (up_rounding k n a b) / ↑k
  obtain rfl | pos := k.eq_zero_or_pos
  --> hk : C.zoom * D.zoom = 0
  --> e : ∀ (j : ℕ), C.get j * D.get j = lanesValue (C.word j) * lanesValue (D.word j) / ↑0
  --> size : (∑ i ∈ range n, ‖lanesValue (C.word i) * lanesValue (D.word i)‖) / ↑0 ≤ ulps (up_times a b)
  --> ⊢ … / ↑0 ≤ ulps (up_rounding 0 n a b) / ↑0
  · simp
  --> pos : k > 0
  gcongr
  --> ⊢ … ≤ ulps (up_rounding k n a b)
  exact norm_sub_crosses_le _ _
    (((div_le_iff₀' (mod_cast pos)).1 size).trans_eq (by simp [ulps, mul_div_assoc]))

/-- The disc of a scalar product. -/
theorem inDisc_dot (ha : C.Near n 0 a) (hb : D.Near n 0 b) (h : D.Near n y d)
    (hk : C.zoom * D.zoom = k) :
    InDisc (∑ j ∈ range n, C.get j * y j) (up_dot k n (C.crosses D n) a b d) := by
  have key (a o : ℕ) : |((a : ℝ) - o) / 2 ^ 23 / k * 2 ^ 23 + (o / k : ℕ) - (a / k : ℕ)| ≤ 1 :=
    le_of_eq_of_le (congrArg _ (by ring)) (((abs_sub ..).trans
      (add_le_add (abs_sub_natDiv_le_half a k rfl) (abs_sub_natDiv_le_half o k rfl))).trans
      (by norm_num))
  refine inDisc_disc (norm_sub_le_ulps
      ((norm_dot_sub_le ha hb h hk).trans (add_le_ulps (mul_ulps_le le_rfl) (div_le_part le_rfl)))
      (norm_sub_gridPoint_le (v := 1) (w := 1) ?_ ?_)) <;>
    simp only [Complex.div_natCast_re, Complex.div_natCast_im, Nat.cast_one] <;> exact key ..

end Column

/-! ### Matrices -/

/-- A matrix of words. -/
structure Panel where
  /-- The magnification. -/
  zoom : ℕ
  /-- The entries. -/
  word : ℕ → ℕ → ℕ
  /-- A bound on their norm. -/
  size : ℕ
  /-- A bound on that of their errors. -/
  drift : ℕ

namespace Panel

variable (M : Panel) {C : Column} {y : ℕ → ℕ → ℂ}

/-- The first `m` rows and `n` columns are within `d` of the matrix `y`. -/
abbrev Near (m n : ℕ) (y : ℕ → ℕ → ℂ) (d : ℕ) : Prop :=
  RssLe (range m ×ˢ range n) (fun p => ‖y p.1 p.2 - lanesValue (M.word p.1 p.2) / M.zoom‖) (ulps d)

/-- The first `m` rows and `n` columns have at most the norm `size`, and are within `drift` of the
matrix `y`. -/
abbrev Holds (m n : ℕ) (y : ℕ → ℕ → ℂ) : Prop := M.Near m n 0 M.size ∧ M.Near m n y M.drift

/-- The product with `n` entries of a vector. It has the zoom `k`. -/
noncomputable def image (C : Column) (k n : ℕ) : Column :=
  ⟨k, fun i => up_lanes_total n (C.crosses ⟨M.zoom, M.word i⟩ n)⟩

/-- The sum of the squares of the words. -/
noncomputable def squares (word : ℕ → ℕ → ℕ) (m n : ℕ) : ℕ :=
  ∑ i ∈ range m, ∑ j ∈ range n, up_lanes_square (word i j)

/-- The matrix with `m` rows and `n` columns of these words. -/
noncomputable def of (k m n : ℕ) (word : ℕ → ℕ → ℕ) (d : ℕ) : Panel :=
  ⟨k, word, up_root (up_mass k (squares word m n)), d⟩

/-- The transpose. -/
def flip : Panel := { M with word i j := M.word j i }

/-- The product of `m` rows with `m'` rows of another matrix, of the length `n`. -/
noncomputable def mul (M' : Panel) (k m m' n : ℕ) : Panel :=
  of k m m' (fun i => (M'.image ⟨M.zoom, M.word i⟩ k n).word)
    (up_product_drift k (m * m') n M.size M'.size M.drift M'.drift)

variable {M}

/-- The norm of a matrix of words is computed from its entries. -/
theorem holds_of {word : ℕ → ℕ → ℕ} (h : (of k m n word d).Near m n y d) :
    (of k m n word d).Holds m n y := by
  refine ⟨?_, h⟩
  --> ⊢ (of k m n word d).Near m n 0 (of k m n word d).size
  simp only [Near, of, squares, ← sum_product']
  --> ⊢ RssLe (range m ×ˢ range n) (fun p => ‖0 p.1 p.2 - lanesValue (word p.1 p.2) / ↑k‖) (ulps (up_root (up_mass k (∑ x ∈ range m ×ˢ range n, up_lanes_square (word x.1 x.2)))))
  exact (rssLe_mass fun _ _ => norm_lanesValue_sq.le).norm_le (by simp)

theorem Holds.flip (h : M.Holds m n y) : M.flip.Holds n m fun j i => y i j := ⟨h.1.swap, h.2.swap⟩

theorem Holds.rssLe (h : M.Holds m n y) :
    RssLe (range m ×ˢ range n) (fun p => ‖y p.1 p.2‖) (ulps (M.size + M.drift)) :=
  ((h.1.add h.2).trans ulps_add.ge).norm_le fun _ _ => by
    --> ⊢ ‖y x✝¹.1 x✝¹.2‖ ≤ ‖0 x✝¹.1 x✝¹.2 - lanesValue (M.word x✝¹.1 x✝¹.2) / ↑M.zoom‖ + ‖y x✝¹.1 x✝¹.2 - lanesValue (M.word x✝¹.1 x✝¹.2) / ↑M.zoom‖
    simpa only [Pi.zero_apply, zero_sub, norm_neg] using norm_le_insert' ..

/-- The product of two matrices, with its error. -/
theorem Holds.mul {M' : Panel} {m' : ℕ} {y' : ℕ → ℕ → ℂ} (h : M.Holds m n y) (h' : M'.Holds m' n y')
    (hk : M.zoom * M'.zoom = k) :
    (M.mul M' k m m' n).Holds m m' fun i i' => ∑ j ∈ range n, y i j * y' i' j := by
  obtain ⟨⟨_, size, sizes⟩, _, size', sizes'⟩ := And.intro h.1.rows h'.1.rows
  --> w✝¹ : ℕ → ℝ;  size : RssLe (range m) w✝¹ (ulps M.size)
  --> sizes : ∀ (i : ℕ), RssLe (range n) (fun j => ‖0 (i, j).1 (i, j).2 - lanesValue (M.word (i, j).1 (i, j).2) / ↑M.zoom‖) (w✝¹ i)
  --> w✝ : ℕ → ℝ;  size' : RssLe (range m') w✝ (ulps M'.size)
  --> sizes' : ∀ (i : ℕ), RssLe (range n) (fun j => ‖0 (i, j).1 (i, j).2 - lanesValue (M'.word (i, j).1 (i, j).2) / ↑M'.zoom‖) (w✝ i)
  have rounding (r) :=
    rssLe_mass (s := range m ×ˢ range m') (k := k) fun _ _ => (@ulps₂_squared r).ge
  --> rounding : ∀ (r : ℕ), RssLe (range m ×ˢ range m') (fun x => ulps r / ↑k) (ulps (up_root (up_mass k (∑ i ∈ range m ×ˢ range m', up_squared r))))
  simp only [sum_const, card_product, card_range, smul_eq_mul] at rounding
  --> rounding : ∀ (r : ℕ), RssLe (range m ×ˢ range m') (fun x => ulps r / ↑k) (ulps (up_root (up_mass k (m * m' * up_squared r))))
  refine holds_of (((((h.1.mul h'.2).add (rounding _)).add (h.2.mul h'.rssLe)).trans
    (add_le_ulps (add_le_ulps (mul_ulps_le le_rfl) le_rfl) (mul_ulps_le le_rfl))).norm_le
    fun p hp => ?_)
  --> p : ℕ × ℕ;  hp : p ∈ range m ×ˢ range m'  ⊢ (long)
  rw [mem_product] at hp
  --> hp : p.1 ∈ range m ∧ p.2 ∈ range m'  ⊢ (long)
  have := Column.norm_dot_sub_le (C := ⟨_, M.word p.1⟩) (D := ⟨_, M'.word p.2⟩)
    ((sizes _).trans (size.single hp.1)) ((sizes' _).trans (size'.single hp.2))
    (y := Column.get ⟨M'.zoom, M'.word p.2⟩) (x := 0) ⟨by simp⟩ hk
  --> this : ‖∑ j ∈ range n, { zoom := M.1, word := M.word p.1 }.get j * { zoom := M'.zoom, word := M'.word p.2 }.get j - lanesValue (up_lanes_total n ({ zoom := M.1, word := M.word p.1 }.crosses { zoom := M'.1, word := M'.word p.2 } n)) / ↑k‖ ≤ ulps M.size * 0 + ulps (up_rounding k n M.size M'.size) / ↑k
  --> ⊢ (long)
  rw [mul_zero, zero_add] at this
  --> this : ‖∑ j ∈ range n, { zoom := M.1, word := M.word p.1 }.get j * { zoom := M'.zoom, word := M'.word p.2 }.get j - lanesValue (up_lanes_total n ({ zoom := M.1, word := M.word p.1 }.crosses { zoom := M'.1, word := M'.word p.2 } n)) / ↑k‖ ≤ ulps (up_rounding k n M.size M'.size) / ↑k
  --> ⊢ (long)
  refine le_of_eq_of_le (congrArg _ ?_)
    (norm_add_le_of_le (norm_add_le_of_le (norm_neg _).le this) le_rfl)
  simp only [sub_mul, mul_sub, sum_sub_distrib, Column.get, of, image, Pi.zero_apply, zero_mul]
  abel

/-- The product of a matrix and a vector, with its error. -/
theorem near_image (ha : C.Near n 0 a) (hb : M.Near m n 0 b) (h : M.Near m n y d)
    (hk : C.zoom * M.zoom = k) :
    (M.image C k n).Near m (fun i => ∑ j ∈ range n, C.get j * y i j) (up_image_drift k m n a b d) :=
  have ⟨⟨_, size, sizes⟩, _, error, errors⟩ := And.intro hb.rows h.rows
  (((error.const_mul _ ulps_nonneg).add (rssLe_rounding ..)).trans
    (add_le_ulps (mul_ulps_le le_rfl) le_rfl)).norm_le fun i hi =>
      Column.norm_dot_sub_le (D := ⟨_, M.word i⟩) ha ((sizes i).trans (size.single hi))
        (errors i) hk

end Panel

end Jellium.TwoSided

end Jellium.Upper.TwoSided.Column

section Jellium.Upper.TwoSided.Indices

/-!
# Names for the indices of a job's tables

The numerics keep related things in one table, and tell them apart by a small number. This file is
the legend for those numbers, and can be skipped until one of them occurs. Each name is only a
notation for a numeral, so `omega` and `simp` can compute with it. A name for two things stands for
the first of them.
-/

namespace Jellium.TwoSided

/-!
### The roles

These are the sums of overlaps at a node, which `Roles.py` defines. They belong to an entry of the
*own* dipole, in the field of the *other* one.
-/

/-- The Coulomb energy of the two dipoles. -/
scoped notation "roleCoulomb" => 0

/-- The pair phases between the two dipoles, and their noise. -/
scoped notation "rolePhase" => 1

/-- The local part of the logarithm of a determinant. -/
scoped notation "roleLog" => 2

/-- An exchange entry, to first order. -/
scoped notation "roleExchange" => 3

/-- What the other kick adds to a direct entry, to first order. -/
scoped notation "roleDirect" => 4

/-- What the ends see of the modes that we leave out. -/
scoped notation "roleTail" => 5

/-- The mean of the inverse kick in a dressed hole. -/
scoped notation "roleHalo" => 6

/-- The inverse kick, between a kicked dressed hole and the own modes' holes. -/
scoped notation "roleFeed" => 7

/-- The overlaps of the dressed hole at each end with the other modes' holes. -/
scoped notation "roleHole" => 8

/-- The overlaps of a kicked dressed hole with the recoils of the other modes' particles. -/
scoped notation "roleRecoil" => 10

/-- The overlaps of a kicked dressed hole with the other modes' particles. -/
scoped notation "roleJolt" => 11

/-- The overlaps with Born's approximation, for each end. -/
scoped notation "roleBorn" => 12

/-- The matrix between the particles of the two dipoles, for each sea. -/
scoped notation "roleParticles" => 14

/-- The matrix between the holes of the two dipoles, for each sea. -/
scoped notation "roleHoles" => 16

/-!
### The uses

An entry keeps its own number of the other kick's modes for each of these purposes.
-/

/-- The particle that the kick makes of a dressed hole. -/
scoped notation "useKept" => 0

/-- The hole that the kick makes of the source. -/
scoped notation "useReply" => 1

/-- The overlap with Born's approximation for the own kick. -/
scoped notation "useBorn" => 2

/-- The overlaps with the own dipole's particles, in each of its seas. -/
scoped notation "useParticles" => 3

/-- The overlaps with the own dipole's holes, in each of its seas. -/
scoped notation "useHoles" => 5

/-- The overlaps with the own dipole's surpluses. -/
scoped notation "useSurpluses" => 7

/-- The particle that the kick makes of its own dipole's source, in each field of the other. -/
scoped notation "useFeed" => 8

/-- The norm of the surplus. -/
scoped notation "useSurplusNorm" => 10

/-!
### The constants of an entry

These are the bounds in `up_job_constant`.
-/

/-- Sixteen times the error of the formula for `roleTail`. -/
scoped notation "limTailError" => 0

/-- The other amplitude, beyond the modes of `useKept`. -/
scoped notation "limKeptTail" => 1

/-- The squared norm of a dressed hole. -/
scoped notation "limHoleSquare" => 2

/-- The error of a phase. -/
scoped notation "limPhase" => 3

/-- What `useKept` leaves out of the particle from the dressing. -/
scoped notation "limDressing" => 4

/-- The other amplitude, beyond the modes of `useReply`. -/
scoped notation "limReplyTail" => 5

/-- The own amplitude, beyond its modes for the echo. -/
scoped notation "limEchoTail" => 6

/-- The own amplitude, beyond its modes for the feed. -/
scoped notation "limFeedTail" => 7

/-- The whole own amplitude. -/
scoped notation "limAmplitude" => 8

/-- The largest `|v - 1|` of the other dipole, in its own sea. -/
scoped notation "limKick" => 9

/-- The factor in the error from all further bounces. -/
scoped notation "limBounces" => 10

/-- The factor in the error of the first order, for an exchange entry. -/
scoped notation "limFirstExchange" => 11

/-- The factor in the error of the first order, for a direct entry. -/
scoped notation "limFirstDirect" => 12

/-- What the errors of the dressed holes add to a direct entry. -/
scoped notation "limDirectError" => 13

/-- What the errors of the dressed holes add to an exchange entry. -/
scoped notation "limExchangeError" => 14

/-- The residual of a dressed hole. -/
scoped notation "limResidual" => 15

/-!
### The constants of a determinant

These are the bounds in `up_link_limit`, where `X` is the product of the two amplitudes.
-/

/-- The factor of `‖X‖₂²` in the terms of the logarithm from the third order on. -/
scoped notation "linkCubic" => 0

/-- A plain bound on `‖X‖₂²`. -/
scoped notation "linkSquare" => 1

/-- What the modes leave out of `‖X‖₂²`. -/
scoped notation "linkRest" => 2

/-- The error of the first order. -/
scoped notation "linkLinear" => 3

/-- The factor of `‖X‖₂²` in the terms from the second order on. -/
scoped notation "linkQuadratic" => 4

end Jellium.TwoSided

end Jellium.Upper.TwoSided.Indices

section Jellium.Upper.TwoSided.Expansion

/-!
# Expansions with a rest

We describe a vector by a few coefficients in a family `b`, whose Gram matrix is at most the
diagonal matrix `κ`, and by two bounds on what they leave out. The first is for a part that is
nearly orthogonal to the family, so that the theorems of Pythagoras and Bessel apply to it. The
second is for anything else, such as the errors of the coefficients.

`Expands` is such a description, and `Unseen` bounds the overlap of any rest with another vector.
-/

open Finset Jellium.Kick Jellium.Dipoles
open scoped Shortcuts ComplexConjugate

namespace Jellium.TwoSided

variable {b : ℕ → Orbital} {κ κ' : ℕ → ℝ} {a a' y : ℕ → ℂ} {N n m : ℕ} {r x x' φ : Orbital}
  {T T' D D' L W d : ℝ}

/-- The vector `r` can join the first `n` members of the family, with the weight `T²`. -/
structure IsRest (b : ℕ → Orbital) (κ : ℕ → ℝ) (n : ℕ) (r : Orbital) (T : ℝ) : Prop where
  nonneg : 0 ≤ T
  le (z : ℂ) (c : ℕ → ℂ) :
    ‖z • r + ∑ j ∈ range n, c j • b j‖ ^ 2 ≤ ‖z‖ ^ 2 * T ^ 2 + ∑ j ∈ range n, κ j * ‖c j‖ ^ 2

/-- Within `D`, the vector `x` is a combination of `n` members plus a rest. -/
def Expands (b : ℕ → Orbital) (κ : ℕ → ℝ) (n : ℕ) (x : Orbital) (a : ℕ → ℂ) (T D : ℝ) : Prop :=
  ∃ r, IsRest b κ n r T ∧ ‖x - ∑ j ∈ range n, a j • b j - r‖ ≤ D

/-- For any rest, `φ` acts as if its norm were `W`. -/
def Unseen (b : ℕ → Orbital) (κ : ℕ → ℝ) (n : ℕ) (φ : Orbital) (W : ℝ) : Prop :=
  ∀ ⦃r T⦄, IsRest b κ n r T → ‖pairing r φ‖ ≤ T * W

theorem IsRest.norm_le (H : IsRest b κ n r T) : ‖r‖ ≤ T :=
  le_of_sq_le_sq (by simpa using H.le 1 0) H.nonneg

theorem isRest_zero (hn : n ≤ N) (hκ : ∀ j < n, κ j ≤ κ' j)
    (h : ∀ c : ℕ → ℂ, ‖∑ j ∈ range N, c j • b j‖ ^ 2 ≤ ∑ j ∈ range N, κ j * ‖c j‖ ^ 2) :
    IsRest b κ' n 0 0 := by
  refine ⟨le_rfl, fun z c => ?_⟩
  --> z : ℂ;  c : ℕ → ℂ
  --> ⊢ ‖z • 0 + ∑ j ∈ range n, c j • b j‖ ^ 2 ≤ ‖z‖ ^ 2 * 0 ^ 2 + ∑ j ∈ range n, κ' j * ‖c j‖ ^ 2
  have := h fun j => if j ∈ range n then c j else 0
  --> this : ‖∑ j ∈ range N, (if j ∈ range n then c j else 0) • b j‖ ^ 2 ≤ ∑ j ∈ range N, κ j * ‖if j ∈ range n then c j else 0‖ ^ 2
  simp only [ite_smul, zero_smul, apply_ite (‖·‖ : ℂ → ℝ), norm_zero, ite_pow, zero_pow two_ne_zero,
    mul_ite, mul_zero, sum_ite_mem, range_inter_range, min_eq_right hn, smul_zero,
    zero_add] at this ⊢
  --> this : ‖∑ x ∈ range n, c x • b x‖ ^ 2 ≤ ∑ x ∈ range n, κ x * ‖c x‖ ^ 2
  --> ⊢ ‖∑ j ∈ range n, c j • b j‖ ^ 2 ≤ ∑ j ∈ range n, κ' j * ‖c j‖ ^ 2
  exact this.trans (by gcongr with j hj; /-> j : ℕ;  hj : j ∈ range n  ⊢ κ j ≤ κ' j -/ exact hκ j (mem_range.1 hj))

theorem IsRest.expands (H : IsRest b κ n (x - ∑ j ∈ range n, a j • b j) T) :
    Expands b κ n x a T 0 := ⟨_, H, by rw [sub_self, norm_zero]⟩

theorem unseen_of_norm_le (h : ‖φ‖ ≤ W) : Unseen b κ n φ W :=
  fun _ _ H => norm_pairing_le H.norm_le h

section Bessel

variable {ω : ℕ → ℝ} (hω : ∀ j < n, 0 ≤ ω j ∧ κ j * ω j ≤ 1) (hφ : ‖φ‖ ^ 2 ≤ L)
  (hy : ∑ j ∈ range n, ω j * ‖y j‖ * ‖pairing (b j) φ - y j‖ ≤ d)
include hω hφ hy

/-- Bessel's inequality, from approximations `y` to the overlaps of `φ`. -/
theorem IsRest.bessel (H : IsRest b κ n r T) (t : ℝ) :
    2 * t * ‖pairing r φ‖ - t ^ 2 * T ^ 2 ≤ L + 2 * d - ∑ j ∈ range n, ω j * ‖y j‖ ^ 2 := by
  simp only [← mem_range] at hω
  --> hω : ∀ j ∈ range n, 0 ≤ ω j ∧ κ j * ω j ≤ 1
  obtain ⟨z, hz, e⟩ := Complex.exists_norm_eq_mul_self (pairing r φ)
  --> z : ℂ;  hz : ‖z‖ = 1;  e : ↑‖pairing r φ‖ = z * pairing r φ
  have norm (j) (hj : j ∈ range n) : ‖ω j * conj (y j)‖ = ω j * ‖y j‖ := by simp [(hω j hj).1]
  -- We test `φ` against a combination of the rest and of the members.
  have test : _ ≤ t ^ 2 * T ^ 2 + ∑ j ∈ range n, ω j * ‖y j‖ ^ 2 :=
    (H.le (t * z) fun j => ω j * conj (y j)).trans
      (add_le_add (by simp [hz]) (sum_le_sum fun j hj =>
        norm j hj ▸ by nlinarith [hω j hj, mul_nonneg (hω j hj).1 (sq_nonneg ‖y j‖)]))
  --> test : ‖(↑t * z) • r + ∑ j ∈ range n, (↑(ω j) * (starRingEnd ℂ) (y j)) • b j‖ ^ 2 ≤ t ^ 2 * T ^ 2 + ∑ j ∈ range n, ω j * ‖y j‖ ^ 2
  generalize hρ : ‖(t * z) • r + _‖ = ρ at test
  --> ρ : ℝ;  hρ : ‖(↑t * z) • r + ∑ j ∈ range n, (↑(ω j) * (starRingEnd ℂ) (y j)) • b j‖ = ρ
  --> test : ρ ^ 2 ≤ t ^ 2 * T ^ 2 + ∑ j ∈ range n, ω j * ‖y j‖ ^ 2
  have := (Complex.re_le_norm _).trans (norm_sub_le_of_le (norm_pairing_le hρ.le (le_refl ‖φ‖))
    ((norm_sum_le_of_le _ fun j hj => norm_mul_le_of_le (norm j hj).le le_rfl).trans hy))
  --> this : (pairing ((↑t * z) • r + ∑ j ∈ range n, (↑(ω j) * (starRingEnd ℂ) (y j)) • b j) φ - ∑ b_1 ∈ range n, ↑(ω b_1) * (starRingEnd ℂ) (y b_1) * (pairing (b b_1) φ - y b_1)).re ≤ ρ * ‖φ‖ + d
  simp only [add_pairing, sum_pairing, smul_pairing, mul_sub, sum_sub_distrib, mul_assoc, ← e,
    add_sub_assoc, sub_sub_cancel, Complex.conj_mul'] at this
  --> this : (↑t * ↑‖pairing r φ‖ + ∑ x ∈ range n, ↑(ω x) * ↑‖y x‖ ^ 2).re ≤ ρ * ‖φ‖ + d
  norm_cast at this
  --> this : t * ‖pairing r φ‖ + ∑ i ∈ range n, ω i * ‖y i‖ ^ 2 ≤ ρ * ‖φ‖ + d
  linarith [sq_nonneg (‖φ‖ - ρ)]

/-- Bessel's inequality: known overlaps limit the overlap with the rest. -/
theorem unseen_of_overlaps (hW : √(L + 2 * d - ∑ j ∈ range n, ω j * ‖y j‖ ^ 2) ≤ W) :
    Unseen b κ n φ W := by
  intro r T H
  --> r : Orbital;  T : ℝ;  H : IsRest b κ n r T  ⊢ ‖pairing r φ‖ ≤ T * W
  rw [Real.sqrt_le_iff] at hW
  --> hW : 0 ≤ W ∧ L + 2 * d - ∑ j ∈ range n, ω j * ‖y j‖ ^ 2 ≤ W ^ 2
  have := discrim_le_zero (a := T ^ 2) (b := -2 * ‖pairing r φ‖) (c := W ^ 2) fun t => by
    --> t : ℝ  ⊢ 0 ≤ T ^ 2 * (t * t) + -2 * ‖pairing r φ‖ * t + W ^ 2
    linarith [hW.2, H.bessel hω hφ hy t]
  --> this : discrim (T ^ 2) (-2 * ‖pairing r φ‖) (W ^ 2) ≤ 0
  exact le_of_sq_le_sq (by rw [discrim] at this; linarith) (mul_nonneg H.nonneg hW.1)

end Bessel

namespace Expands

variable (H : Expands b κ N x a T D)
include H

theorem norm_sum_sq_le (c : ℕ → ℂ) :
    ‖∑ j ∈ range N, c j • b j‖ ^ 2 ≤ ∑ j ∈ range N, κ j * ‖c j‖ ^ 2 := by
  simpa using H.choose_spec.1.le 0 c

theorem norm_sum_le {c : ℕ → ℂ} (h : √(∑ j ∈ range N, κ j * ‖c j‖ ^ 2) ≤ L) :
    ‖∑ j ∈ range N, c j • b j‖ ≤ L :=
  (Real.le_sqrt_of_sq_le (H.norm_sum_sq_le c)).trans h

theorem norm_rest_le : ‖x - ∑ j ∈ range N, a j • b j‖ ≤ T + D :=
  have ⟨r, p, q⟩ := H
  (norm_le_insert' _ r).trans (add_le_add p.norm_le q)

/-- We may change the vector and the coefficients. -/
theorem perturb (hx : ‖x' - x‖ ≤ L) (ha : √(∑ j ∈ range N, κ j * ‖a j - a' j‖ ^ 2) ≤ d)
    (hT : T ≤ T') (h : D + L + d ≤ D') : Expands b κ N x' a' T' D' :=
  H.imp fun r p => ⟨⟨p.1.1.trans hT, fun z c => by have := p.1.1; /-> this : 0 ≤ T  ⊢ ‖z • r + ∑ j ∈ range N, c j • b j‖ ^ 2 ≤ ‖z‖ ^ 2 * T' ^ 2 + ∑ j ∈ range N, κ j * ‖c j‖ ^ 2 -/ grw [p.1.le, hT]⟩,
    le_of_eq_of_le (congrArg _ (by simp only [sub_smul, sum_sub_distrib]; /-> ⊢ x' - ∑ j ∈ range N, a' j • b j - r = x - ∑ j ∈ range N, a j • b j - r + (x' - x) + (∑ x ∈ range N, a x • b x - ∑ x ∈ range N, a' x • b x) -/ abel))
      ((norm_add_le_of_le (norm_add_le_of_le p.2 hx) (H.norm_sum_le ha)).trans h)⟩

/-- The last terms may join the rest. -/
theorem shorten (hn : n ≤ N)
    (h : √(∑ j ∈ range (N - n), κ (n + j) * ‖a (n + j)‖ ^ 2 + T ^ 2) ≤ T') :
    Expands b κ n x a T' D := by
  obtain ⟨⟨m, rfl⟩, r, p, q⟩ := And.intro (exists_add_of_le hn) H
  --> m : ℕ;  H : Expands b κ (n + m) x a T D;  hn : n ≤ n + m
  --> h : √(∑ j ∈ range (n + m - n), κ (n + j) * ‖a (n + j)‖ ^ 2 + T ^ 2) ≤ T';  r : Orbital
  --> p : IsRest b κ (n + m) r T;  q : ‖x - ∑ j ∈ range (n + m), a j • b j - r‖ ≤ D
  rw [Real.sqrt_le_iff, Nat.add_sub_cancel_left] at h
  --> h : 0 ≤ T' ∧ ∑ j ∈ range m, κ (n + j) * ‖a (n + j)‖ ^ 2 + T ^ 2 ≤ T' ^ 2
  refine ⟨∑ j ∈ range m, a (n + j) • b (n + j) + r, ⟨h.1, fun z c => ?_⟩,
    by simpa only [sum_range_add, sub_sub, add_assoc] using q⟩
  --> z : ℂ;  c : ℕ → ℂ
  --> ⊢ ‖z • (∑ j ∈ range m, a (n + j) • b (n + j) + r) + ∑ j ∈ range n, c j • b j‖ ^ 2 ≤ ‖z‖ ^ 2 * T' ^ 2 + ∑ j ∈ range n, κ j * ‖c j‖ ^ 2
  have := p.le z fun j => if j ∈ range n then c j else z * a j
  --> this : ‖z • r + ∑ j ∈ range (n + m), (if j ∈ range n then c j else z * a j) • b j‖ ^ 2 ≤ ‖z‖ ^ 2 * T ^ 2 + ∑ j ∈ range (n + m), κ j * ‖if j ∈ range n then c j else z * a j‖ ^ 2
  simp +contextual only [sum_range_add, ite_true, show ∀ j, n + j ∉ range n by simp, ite_false,
    mul_smul, ← smul_sum, norm_mul, mul_pow, mul_left_comm (κ _), ← mul_sum] at this
  --> this : ‖z • r + (∑ x ∈ range n, c x • b x + z • ∑ x ∈ range m, a (n + x) • b (n + x))‖ ^ 2 ≤ ‖z‖ ^ 2 * T ^ 2 + (∑ x ∈ range n, κ x * ‖c x‖ ^ 2 + ‖z‖ ^ 2 * ∑ i ∈ range m, κ (n + i) * ‖a (n + i)‖ ^ 2)
  grw [← h.2]
  --> ⊢ … ≤ ‖z‖ ^ 2 * (∑ j ∈ range m, κ (n + j) * ‖a (n + j)‖ ^ 2 + T ^ 2) + ∑ j ∈ range n, κ j * ‖c j‖ ^ 2
  exact le_of_eq_of_le (congrArg (‖·‖ ^ 2) (by rw [smul_add]; abel)) (this.trans_eq (by ring))

/-- The error of a scalar product, when the expansion is cut off. -/
theorem norm_pairing_sub_le (hW : Unseen b κ N φ W) (hφ : ‖φ‖ ≤ L) :
    ‖pairing x φ - ∑ j ∈ range N, a j * pairing (b j) φ‖ ≤ T * W + D * L := by
  obtain ⟨r, p, q⟩ := H
  --> r : Orbital;  p : IsRest b κ N r T;  q : ‖x - ∑ j ∈ range N, a j • b j - r‖ ≤ D
  simpa only [sub_pairing, sum_pairing, smul_pairing, add_sub_cancel] using
    norm_add_le_of_le (hW p) (norm_pairing_le q hφ)

end Expands

end Jellium.TwoSided

end Jellium.Upper.TwoSided.Expansion

section Jellium.Upper.TwoSided.Singular

/-!
# Particles and holes, from a few modes

The particle `Z g` that a kick makes of a hole is nearly a combination of a few fixed particles,
whose coefficients are overlaps of `g` with fixed holes. Likewise, the hole `Zᵀ φ` is nearly a
combination of those holes. By Bessel's inequality, the rests come only from what the modes have not
already seen.

The main statements are `Resolves.expands_of_isNear`, `Resolves.expands_returned` and
`Resolves.hsNorm_sq_le`.
-/

open MeasureTheory Finset Jellium.Kick Jellium.Math Jellium.Dipoles
open scoped Shortcuts ComplexConjugate ComplexInnerProductSpace

namespace Jellium.TwoSided

variable {kF : Fermi} {u v : Space → ℂ} {γ γ' : ℕ → Orbital} {l κ κ' : ℕ → ℝ} {N j : ℕ}
  {g h φ : Orbital} {τ : Space → ℝ} {y : Space} {σ σ' δ ε T L W : ℝ}

theorem modeProj_apply : modeProj N γ g = ∑ j ∈ range N, pairing (γ j) g • bar (γ j) := by
  simp only [modeProj, dyads_apply, pairing_eq_inner]

theorem amplitude_sub_modeProj :
    amplitude kF u (g - modeProj N γ g) =
      amplitude kF u g - ∑ j ∈ range N, pairing (γ j) g • particle kF u γ j := by
  simp only [modeProj_apply, particle, (amplitude kF u).map_sub, map_sum, (amplitude kF u).map_smul]

theorem norm_le_of_pairing_bar (h : ‖pairing g (bar g)‖ ≤ ‖g‖ * W) (hW : 0 ≤ W) : ‖g‖ ≤ W := by
  rw [pairing_eq_inner, ← inner_self_re_eq_norm, inner_self_eq_norm_sq, norm_bar] at h
  --> h : ‖g‖ ^ 2 ≤ ‖g‖ * W
  nlinarith [norm_nonneg g]

theorem amplitude_fermiProj (hu : IsWeakKick kF u) :
    amplitude kF u (fermiProj kF g) = amplitude kF u g := by
  have : toeplitz kF u (g - fermiProj kF g) = g - fermiProj kF g := by
    simp [toeplitz_apply, fermiProj_fermiProj, -map_sub, (fermiProj kF).map_sub]
  rw [eq_comm, ← sub_eq_zero, ← (amplitude kF u).map_sub, amplitude_apply, ← this,
    seaInverse_toeplitz hu, excitation_apply, (fermiProj kF).map_sub, fermiProj_fermiProj]
  --> ⊢ (mulOp u) ((fermiProj ↑kF) g - (fermiProj ↑kF) g) - (fermiProj ↑kF) ((mulOp u) ((fermiProj ↑kF) g - (fermiProj ↑kF) g)) = 0
  simp

/-- The part of a strength `κ` that exceeds `σ²`. -/
noncomputable def modeExcess (σ κ : ℝ) : ℝ := 1 - σ ^ 2 / max κ (σ ^ 2)

theorem modeExcess_mem : modeExcess σ δ ∈ Set.Icc 0 1 :=
  Set.Icc.one_sub_mem (unitInterval.div_mem (sq_nonneg _) (by positivity) le_sup_right)

namespace Resolves

variable (H : Resolves kF u γ l κ N τ σ ε)
include H

theorem mono (hκ : ∀ j < N, κ j ≤ κ' j) (hσ : σ ≤ σ') : Resolves kF u γ l κ' N τ σ' ε :=
  { H with
    nonneg := H.nonneg.trans hσ
    norm_le g α y c := (H.norm_le g α y c).trans (by
      --> ⊢ (‖α‖ * √(τ y) + σ * ‖g - α • freeHole (↑kF) y‖) ^ 2 + ∑ j ∈ range N, κ j * ‖c j‖ ^ 2 ≤ (‖α‖ * √(τ y) + σ' * ‖g - α • freeHole (↑kF) y‖) ^ 2 + ∑ j ∈ range N, κ' j * ‖c j‖ ^ 2
      have := H.nonneg
      --> this : 0 ≤ σ
      gcongr with j hj
      --> j : ℕ;  hj : j ∈ range N  ⊢ κ j ≤ κ' j
      exact hκ j (mem_range.1 hj)) }

/-- The singular vectors move with the kick. -/
theorem transport (g : RigidMotion) :
    Resolves kF (fun x => u (g.symm x)) (fun j => transport g (γ j)) l κ N
      (fun x => τ (g.symm x)) σ ε := by
  have hZ := isTransported_amplitude g H.1
  --> hZ : IsTransported g (amplitude (↑kF) u) (amplitude ↑kF fun x => u ((AffineIsometryEquiv.symm g) x))
  refine ⟨isWeakKick_motion g H.1,
      by simpa only [OrthonormalOn, inner_transport] using H.orthonormal,
      fun j => by rw [fermiProj_transport, H.hole], H.value, ⟨le_of_eq_of_le ?_ H.miss.le⟩,
      H.nonneg, (transport_surjective g).forall.2 fun h α =>
        g.surjective.forall.2 fun y c => le_of_eq_of_le ?_ ((H.norm_le h α y c).trans_eq ?_)⟩ <;>
    simp only [particleMiss, particle, modeParticle, modeProj_apply, bar_transport,
      pairing_transport, hZ _, mulOp_transport _ g H.memLp, ← (Dipoles.transport g).map_smul,
      ← (Dipoles.transport g).map_sub, ← map_sum, ← (Dipoles.transport g).map_add,
      ← transport_freeHole, norm_transport, g.symm_apply_apply]

theorem isRest (α : ℂ) (y : Space) (h : ‖α‖ * √(τ y) + σ * ‖g - α • freeHole kF y‖ ≤ T) :
    IsRest (particle kF u γ) κ N (amplitude kF u (g - modeProj N γ g)) T := by
  have := H.nonneg
  --> this : 0 ≤ σ
  refine ⟨h.trans' (by positivity), fun z c => ?_⟩
  --> z : ℂ;  c : ℕ → ℂ
  --> ⊢ ‖z • (amplitude (↑kF) u) (g - (modeProj N γ) g) + ∑ j ∈ range N, c j • particle kF u γ j‖ ^ 2 ≤ ‖z‖ ^ 2 * T ^ 2 + ∑ j ∈ range N, κ j * ‖c j‖ ^ 2
  have key := H.norm_le (z • g) (z * α) y c
  --> key : ‖(amplitude (↑kF) u) (z • g - (modeProj N γ) (z • g)) + ∑ j ∈ range N, c j • particle kF u γ j‖ ^ 2 ≤ (‖z * α‖ * √(τ y) + σ * ‖z • g - (z * α) • freeHole (↑kF) y‖) ^ 2 + ∑ j ∈ range N, κ j * ‖c j‖ ^ 2
  simp only [ContinuousLinearMap.map_smul, mul_smul, ← smul_sub, norm_smul, norm_mul] at key
  --> key : ‖z • (amplitude (↑kF) u) (g - (modeProj N γ) g) + …‖ ^ 2 ≤ (‖z‖ * ‖α‖ * √(τ y) + σ * (‖z‖ * ‖g - α • freeHole (↑kF) y‖)) ^ 2 + ∑ j ∈ range N, κ j * ‖c j‖ ^ 2
  grw [← h]
  --> ⊢ … ≤ ‖z‖ ^ 2 * (‖α‖ * √(τ y) + σ * ‖g - α • freeHole (↑kF) y‖) ^ 2 + ∑ j ∈ range N, κ j * ‖c j‖ ^ 2
  exact key.trans_eq (by ring)

theorem isRest_of_orthogonal (hg : ∀ j ∈ range N, pairing (γ j) g = 0) (h : ‖g‖ ≤ W) :
    IsRest (particle kF u γ) κ N (amplitude kF u g) (σ * W) := by
  simpa +contextual only [modeProj_apply, hg, zero_smul, sum_const_zero, sub_zero] using
    H.isRest (g := g) (T := σ * W) 0 0 (by simpa using mul_le_mul_of_nonneg_left h H.nonneg)

theorem orthogonal (g : Orbital) (j : ℕ) (hj : j ∈ range N) :
    pairing (γ j) (g - modeProj N γ g) = 0 :=
  (pairing_eq_inner ..).trans (H.orthonormal.bar.inner_rest g hj)

theorem isRest_holes (hg : ∀ j ∈ range N, pairing (γ j) g = 0) (h : ‖g‖ ≤ T) :
    IsRest γ 1 N (bar g) T := by
  refine ⟨(norm_nonneg _).trans h, fun z c => ?_⟩
  --> z : ℂ;  c : ℕ → ℂ
  --> ⊢ ‖z • bar g + ∑ j ∈ range N, c j • γ j‖ ^ 2 ≤ ‖z‖ ^ 2 * T ^ 2 + ∑ j ∈ range N, 1 j * ‖c j‖ ^ 2
  rw [norm_add_sq (𝕜 := ℂ), H.orthonormal.norm_sum_sq, inner_smul_left, ← pairing_eq_inner,
    pairing_comm, sum_pairing, sum_eq_zero fun j hj => by rw [smul_pairing, hg j hj, mul_zero],
    norm_smul, norm_bar]
  --> ⊢ (‖z‖ * ‖g‖) ^ 2 + 2 * RCLike.re ((starRingEnd ℂ) z * 0) + ∑ i ∈ range N, ‖c i‖ ^ 2 ≤ …
  grw [h]
  --> ⊢ (‖z‖ * T) ^ 2 + … + ∑ i ∈ range N, ‖c i‖ ^ 2 ≤ …
  simp [mul_pow]

/-- The particle that comes from a hole near a point. -/
theorem expands_of_isNear (hh : IsNear kF h y δ) (hT : √(τ y) + σ * δ ≤ T) :
    Expands (particle kF u γ) κ N (amplitude kF u h) (fun j => pairing (γ j) h) T 0 := by
  obtain ⟨⟨α, p, q⟩, _⟩ := And.intro hh.2.2 H.nonneg
  --> right✝ : 0 ≤ σ;  α : ℂ;  p : ‖α‖ ≤ 1;  q : ‖h - α • freeHole (↑kF) y‖ ≤ δ
  exact (amplitude_sub_modeProj ▸ H.isRest (g := h) α y (by grw [p, q, one_mul, hT])).expands

/-- The particle that comes from any vector. -/
theorem expands_of_norm_le (h : ‖fermiProj kF (g - modeProj N γ g)‖ ≤ W) :
    Expands (particle kF u γ) κ N (amplitude kF u g) (fun j => pairing (γ j) g) (σ * W) 0 := by
  refine IsRest.expands ?_
  --> ⊢ IsRest (particle kF u γ) κ N ((amplitude (↑kF) u) g - ∑ j ∈ range N, pairing (γ j) g • particle kF u γ j) (σ * W)
  rw [← amplitude_sub_modeProj, ← amplitude_fermiProj H.1]
  --> ⊢ IsRest (particle kF u γ) κ N ((amplitude (↑kF) u) ((fermiProj ↑kF) (g - (modeProj N γ) g))) (σ * W)
  exact H.isRest_of_orthogonal
    (fun j hj => by rw [← pairing_fermiProj, H.hole, H.orthogonal g j hj]) h

theorem norm_rest_sq (g : Orbital) :
    ‖g - modeProj N γ g‖ ^ 2 = ‖g‖ ^ 2 - ∑ j ∈ range N, ‖pairing (γ j) g‖ ^ 2 := by
  simpa only [pairing_eq_inner, modeProj] using H.orthonormal.bar.norm_sub_sq g

/-- No particle sees the holes of the modes. -/
theorem pairing_rest :
    pairing (amplitude kF v h) (g - modeProj N γ g) = pairing (amplitude kF v h) g := by
  rw [pairing_sub, sub_eq_self, pairing_comm]
  --> ⊢ pairing ((modeProj N γ) g) ((amplitude (↑kF) v) h) = 0
  exact pairing_hole_amplitude
    (by simp only [modeProj_apply, map_sum, (fermiProj kF).map_smul, ← bar_fermiProj, H.hole])

/-- What the particles leave unseen includes all that is in the sea. -/
theorem norm_fermiProj_le (h : Unseen (particle kF u γ) κ N φ W) (hW : 0 ≤ W) :
    ‖fermiProj kF φ‖ ≤ W := by
  refine norm_le_of_pairing_bar ?_ hW
  --> ⊢ ‖pairing ((fermiProj ↑kF) φ) (bar ((fermiProj ↑kF) φ))‖ ≤ ‖(fermiProj ↑kF) φ‖ * W
  rw [pairing_fermiProj, ← bar_fermiProj, fermiProj_fermiProj, pairing_comm]
  --> ⊢ ‖pairing (bar ((fermiProj ↑kF) φ)) φ‖ ≤ ‖(fermiProj ↑kF) φ‖ * W
  refine h ⟨norm_nonneg _, fun z c => ?_⟩
  --> z : ℂ;  c : ℕ → ℂ
  --> ⊢ ‖z • bar ((fermiProj ↑kF) φ) + ∑ j ∈ range N, c j • particle kF u γ j‖ ^ 2 ≤ ‖z‖ ^ 2 * ‖(fermiProj ↑kF) φ‖ ^ 2 + ∑ j ∈ range N, κ j * ‖c j‖ ^ 2
  rw [norm_add_sq (𝕜 := ℂ), inner_smul_left, ← pairing_eq_inner, pairing_sum,
    sum_eq_zero fun j _ => by
      --> j : ℕ;  x✝ : j ∈ range N  ⊢ pairing ((fermiProj ↑kF) φ) (c j • particle kF u γ j) = 0
      rw [pairing_smul, particle, pairing_hole_amplitude (fermiProj_fermiProj _), mul_zero]]
  --> ⊢ ‖z • bar ((fermiProj ↑kF) φ)‖ ^ 2 + 2 * RCLike.re ((starRingEnd ℂ) z * 0) + ‖…‖ ^ 2 ≤ …
  simpa [norm_smul, norm_bar, mul_pow] using H.norm_le 0 0 0 c

/-- The hole that comes from a particle. -/
theorem expands_returned (h : Unseen (particle kF u γ) κ N φ W) (hW : 0 ≤ W) :
    Expands γ 1 N (returned kF u φ) (fun j => pairing (particle kF u γ j) φ) (σ * W) 0 := by
  refine IsRest.expands ?_
  --> ⊢ IsRest γ 1 N (returned kF u φ - ∑ j ∈ range N, pairing (particle kF u γ j) φ • γ j) (σ * W)
  set r := returned kF u φ - _ with e
  --> ⊢ IsRest γ 1 N r (σ * W)
  have zero (j) (hj : j ∈ range N) : pairing (γ j) (bar r) = 0 := by
    rw [pairing_comm, pairing_eq_inner, bar_bar, inner_eq_zero_symm, inner_sub_right,
      H.orthonormal.inner_sum _ hj, pairing_comm, particle, ← pairing_returned, pairing_comm,
      pairing_eq_inner, bar_bar, sub_self]
  refine bar_bar r ▸
    H.isRest_holes zero ((norm_bar r).trans_le (norm_le_of_pairing_bar ?_ (mul_nonneg H.nonneg hW)))
  --> ⊢ ‖pairing r (bar r)‖ ≤ ‖r‖ * (σ * W)
  nth_rw 1 [e]
  --> ⊢ ‖pairing (returned kF u φ - ∑ j ∈ range N, pairing (particle kF u γ j) φ • γ j) (bar r)‖ ≤ ‖r‖ * (σ * W)
  simpa +contextual only [sub_pairing, pairing_returned, sum_pairing, smul_pairing, zero, mul_zero,
      sum_const_zero, sub_zero, pairing_comm φ, norm_bar, mul_assoc, mul_left_comm σ] using
    h (H.isRest_of_orthogonal zero le_rfl)

/-- Apart from its leading modes, a kick returns a particle to the sea with an amplitude of at most
`σ`. -/
theorem norm_returned_sq_le (φ : Orbital) : ‖returned kF u φ‖ ^ 2 ≤
    σ ^ 2 * ‖φ‖ ^ 2 + ∑ j ∈ range N, modeExcess σ (κ j) * ‖pairing (particle kF u γ j) φ‖ ^ 2 := by
  have hω (j) (_ : j < N) : 0 ≤ (max (κ j) (σ ^ 2))⁻¹ ∧ κ j * (max (κ j) (σ ^ 2))⁻¹ ≤ 1 :=
    ⟨by positivity, mul_inv_le_one_of_le₀ le_sup_left (by positivity)⟩
  obtain ⟨r, p, q⟩ := H.expands_returned
    (unseen_of_overlaps (φ := φ) (d := 0) (y := fun j => pairing (particle kF u γ j) φ) hω le_rfl
      (by simp) le_rfl) (Real.sqrt_nonneg _)
  --> r : Orbital
  --> p : IsRest γ 1 N r (σ * √(‖φ‖ ^ 2 + 2 * 0 - ∑ j ∈ range N, (max (κ j) (σ ^ 2))⁻¹ * ‖pairing (particle kF u γ j) φ‖ ^ 2))
  --> q : ‖returned kF u φ - ∑ j ∈ range N, (fun j => pairing (particle kF u γ j) φ) j • γ j - r‖ ≤ 0
  rw [norm_le_zero_iff, sub_eq_zero] at q
  --> q : returned kF u φ - ∑ j ∈ range N, (fun j => pairing (particle kF u γ j) φ) j • γ j = r
  have key := p.le 1 fun j => pairing (particle kF u γ j) φ
  --> key : ‖1 • r + ∑ j ∈ range N, pairing (particle kF u γ j) φ • γ j‖ ^ 2 ≤ ‖1‖ ^ 2 * (σ * √(‖φ‖ ^ 2 + 2 * 0 - ∑ j ∈ range N, (max (κ j) (σ ^ 2))⁻¹ * ‖pairing (particle kF u γ j) φ‖ ^ 2)) ^ 2 + ∑ j ∈ range N, 1 j * ‖pairing (particle kF u γ j) φ‖ ^ 2
  have pos := (H.isRest (g := 0) 0 0 le_rfl).bessel (φ := φ) (d := 0)
    (y := fun j => pairing (particle kF u γ j) φ) hω le_rfl (by simp) 0
  --> pos : 2 * 0 * ‖pairing ((amplitude (↑kF) u) (0 - (modeProj N γ) 0)) φ‖ - 0 ^ 2 * (‖0‖ * √(τ 0) + σ * ‖0 - 0 • freeHole (↑kF) 0‖) ^ 2 ≤ ‖φ‖ ^ 2 + 2 * 0 - ∑ j ∈ range N, (max (κ j) (σ ^ 2))⁻¹ * ‖pairing (particle kF u γ j) φ‖ ^ 2
  rw [one_smul, ← q, sub_add_cancel, mul_pow, Real.sq_sqrt (by linarith), norm_one] at key
  --> key : ‖returned kF u φ‖ ^ 2 ≤ 1 ^ 2 * (σ ^ 2 * …) + …
  simp only [modeExcess, sub_mul, sum_sub_distrib, div_eq_mul_inv, mul_assoc, ← mul_sum,
    Pi.one_apply] at key ⊢
  --> key : ‖returned kF u φ‖ ^ 2 ≤ … + 1 * ∑ i ∈ range N, ‖pairing (particle kF u γ i) φ‖ ^ 2
  --> ⊢ ‖returned kF u φ‖ ^ 2 ≤ σ ^ 2 * ‖φ‖ ^ 2 + (1 * ∑ i ∈ range N, ‖pairing (particle kF u γ i) φ‖ ^ 2 - σ ^ 2 * ∑ i ∈ range N, (max (κ i) (σ ^ 2))⁻¹ * ‖pairing (particle kF u γ i) φ‖ ^ 2)
  linarith

/-! ### The inverse kick -/

/-- The inverse kick takes each particle to its conjugate and to its hole. -/
theorem norm_unkick_sub_le (hj : j ∈ range N) :
    ‖unkick u (particle kF u γ j) -
        (((1 / l j - l j : ℝ) : ℂ) • γ j - (l j : ℂ) • bar (particle kF u γ j))‖ ≤
      2 * particleMiss kF u γ l j := by
  refine le_of_eq_of_le (congrArg _ ?_)
    ((norm_add_le_of_le (norm_kick_le H.1.1.conjugate (le_refl (particleMiss kF u γ l j)))
      ((norm_smul _ _).trans_le
        (mul_le_of_le_one_left (norm_nonneg _) ((Complex.norm_real _).trans_le (H.value j hj).2)
          |>.trans (norm_bar _).le))).trans_eq (two_mul _).symm)
  --> ⊢ … = (mulOp fun x => (starRingEnd ℂ) (u x)) (particle kF u γ j - modeParticle u γ l j) + ↑(l j) • bar (particle kF u γ j - modeParticle u γ l j)
  rw [← unkick, (unkick u).map_sub, unkick_particle H.1.1 (mod_cast (H.value j hj).1), bar_sub,
    smul_sub]
  --> ⊢ … = (unkick u) (particle kF u γ j) - (↑(1 / l j - l j) • γ j - ↑(l j) • bar (modeParticle u γ l j)) + (↑(l j) • bar (particle kF u γ j) - ↑(l j) • bar (modeParticle u γ l j))
  abel

/-- The inverse kick returns the particle of a mode to its hole. -/
theorem norm_pairing_unkick_sub_le (hj : j ∈ range N) (hh : fermiProj kF h = h) (hL : ‖h‖ ≤ L) :
    ‖pairing (unkick u (particle kF u γ j)) h - (1 / l j - l j : ℝ) * pairing (γ j) h‖ ≤
      2 * particleMiss kF u γ l j * L := by
  have : pairing (bar (particle kF u γ j)) h = 0 := by
    rw [← bar_bar h, pairing_bar_bar, pairing_comm, particle,
      pairing_hole_amplitude (by rw [← bar_fermiProj, hh]), map_zero]
  simpa only [sub_pairing, smul_pairing, this, mul_zero, sub_zero] using
    norm_pairing_le (H.norm_unkick_sub_le hj) hL

/-- The product of two amplitudes is about as large as the overlaps of their particles. -/
theorem hsNorm_sq_le {l' N' τ' ε'} (H' : Resolves kF v γ' l' κ' N' τ' σ' ε')
    (hc : IsWeakKick kF fun x => conj (u x)) (hv : HSLe (amplitude kF v) L) :
    hsNorm (star (amplitude kF fun x => conj (u x)) * amplitude kF v) ^ 2 ≤
      σ ^ 2 * L ^ 2 + σ' ^ 2 * ∑ i ∈ range N, modeExcess σ (κ i) * κ i +
        ∑ i ∈ range N, modeExcess σ (κ i) * ∑ j ∈ range N',
          modeExcess σ' (κ' j) * ‖pairing (particle kF u γ i) (particle kF v γ' j)‖ ^ 2 := by
  have row (φ) : HasSum
      (fun k => ‖pairing φ (amplitude kF v (fixedBasis k))‖ ^ 2) (‖returned kF v φ‖ ^ 2) := by
    simpa only [← pairing_returned, pairing_eq_inner (returned kF v φ), norm_inner_symm (bar _),
        norm_bar] using
      hasSum_coeff_sq (bar (returned kF v φ))
  refine (hasSum_le (fun k => ?_) (hv.1.mul_left _).hasSum_sq
    ((hv.1.hasSum_sq.mul_left (σ ^ 2)).add (hasSum_sum (s := range N) fun i _ =>
      (row (particle kF u γ i)).mul_left (modeExcess σ (κ i))))).trans ?_
  --> k : BasisIndex Orbital
  --> ⊢ ‖… (fixedBasis k)‖ ^ 2 ≤ σ ^ 2 * ‖(amplitude (↑kF) v) (fixedBasis k)‖ ^ 2 + ∑ i ∈ range N, modeExcess σ (κ i) * ‖pairing (particle kF u γ i) ((amplitude (↑kF) v) (fixedBasis k))‖ ^ 2
  · rw [mul_apply_eq_comp, star_amplitude_conj H.1 hc fermiProj_amplitude]
    --> ⊢ ‖returned kF u …‖ ^ 2 ≤ σ ^ 2 * ‖(amplitude (↑kF) v) (fixedBasis k)‖ ^ 2 + ∑ i ∈ range N, modeExcess σ (κ i) * ‖pairing (particle kF u γ i) ((amplitude (↑kF) v) (fixedBasis k))‖ ^ 2
    exact H.norm_returned_sq_le _
  --> ⊢ σ ^ 2 * hsNorm (amplitude (↑kF) v) ^ 2 + ∑ i ∈ range N, modeExcess σ (κ i) * ‖returned kF v (particle kF u γ i)‖ ^ 2 ≤ …
  rw [add_assoc, mul_sum, ← sum_add_distrib]
  --> ⊢ … ≤ σ ^ 2 * L ^ 2 + ∑ x ∈ range N, (σ' ^ 2 * (modeExcess σ (κ x) * κ x) + modeExcess σ (κ x) * ∑ j ∈ range N', modeExcess σ' (κ' j) * ‖pairing (particle kF u γ x) (particle kF v γ' j)‖ ^ 2)
  gcongr with i hi
  --> ⊢ 0 ≤ hsNorm (amplitude (↑kF) v)
  · exact hsNorm_nonneg _
  --> ⊢ hsNorm (amplitude (↑kF) v) ≤ L
  · exact hv.2
  --> i : ℕ;  hi : i ∈ range N
  --> ⊢ … ≤ σ' ^ 2 * (modeExcess σ (κ i) * κ i) + modeExcess σ (κ i) * ∑ j ∈ range N', modeExcess σ' (κ' j) * ‖pairing (particle kF u γ i) (particle kF v γ' j)‖ ^ 2
  have : ‖particle kF u γ i‖ ^ 2 ≤ κ i := by
    simpa [apply_ite (‖·‖ : ℂ → ℝ), mem_range.1 hi] using
      H.norm_le 0 0 0 fun j => if j = i then 1 else 0
  rw [mul_left_comm, ← mul_add]
  --> ⊢ … ≤ modeExcess σ (κ i) * (σ' ^ 2 * κ i + …)
  refine mul_le_mul_of_nonneg_left ?_ modeExcess_mem.1
  --> ⊢ … ≤ σ' ^ 2 * κ i + …
  grw [H'.norm_returned_sq_le, this]
  --> ⊢ σ' ^ 2 * κ i + ∑ j ∈ range N', modeExcess σ' (κ' j) * ‖pairing (particle kF v γ' j) (particle kF u γ i)‖ ^ 2 ≤ …
  simp only [pairing_comm (particle kF u γ i), le_refl]

end Resolves

end Jellium.TwoSided

end Jellium.Upper.TwoSided.Singular

section Jellium.Upper.TwoSided.Leakage

/-!
# Local formulas for the particles

The particles of the modes decay slowly, but their products with `u - 1` are as local as the kick.
We write all overlaps with such a factor, and bound what changes when the true particles are
replaced by their explicit formulas.
-/

open MeasureTheory Finset Jellium.Kick Jellium.Dipoles
open scoped Shortcuts ComplexConjugate ComplexInnerProductSpace

namespace Jellium.TwoSided

variable {kF : Fermi} {u v f : Space → ℂ} {γ : ℕ → Orbital} {l κ : ℕ → ℝ} {N j : ℕ}
  {g h φ ψ : Orbital} {τ : Space → ℝ} {σ ε a b c d : ℝ}

/-- What a kick adds to an orbital. -/
noncomputable def jolt (u : Space → ℂ) : Orbital →L[ℂ] Orbital := mulOp u - 1

/-- What the inverse kick adds to an orbital. -/
noncomputable abbrev recoil (u : Space → ℂ) : Orbital →L[ℂ] Orbital := jolt fun z => conj (u z)

theorem jolt_apply : jolt u φ = mulOp u φ - φ := rfl

theorem toFun_kick (hu : IsKick u) (hφ : φ.toFun =ᵐ[volume] f) :
    (mulOp u φ).toFun =ᵐ[volume] fun x => u x * f x :=
  (toFun_mulOp hu.memLp _).trans (.mul .rfl hφ)

theorem toFun_jolt (hu : IsKick u) (hφ : φ.toFun =ᵐ[volume] f) :
    (jolt u φ).toFun =ᵐ[volume] fun x => (u x - 1) * f x := by
  rw [jolt_apply, ← mulOp_sub_one hu.memLp]
  --> ⊢ ((mulOp fun x => u x - 1) φ).toFun =ᵐ[volume] fun x => (u x - 1) * f x
  exact (toFun_mulOp hu.memLp_sub_one _).trans (.mul .rfl hφ)

theorem jolt_pairing (hu : IsKick u) (φ h : Orbital) :
    pairing (jolt u φ) h = pairing φ (jolt u h) := by
  simp only [jolt_apply, sub_pairing, pairing_sub, pairing_mulOp _ _ hu.memLp]

theorem norm_jolt_le (hu : IsKick u) (ha : ‖φ‖ ≤ a) : ‖jolt u φ‖ ≤ 2 * a :=
  two_mul a ▸ norm_sub_le_of_le (norm_kick_le hu ha) ha

/-- Like the optical theorem, this gives a norm from a forward amplitude. -/
theorem norm_jolt_add_sq_le (hu : IsKick u) (β : ℂ) :
    ‖jolt u g + β • g‖ ^ 2 ≤ ‖β‖ ^ 2 * ‖g‖ ^ 2 - 2 * (⟪g, jolt u g⟫ * (1 - conj β)).re := by
  have := pow_le_pow_left₀ (norm_nonneg _) (norm_kick_le hu (le_refl ‖g‖)) 2
  --> this : ‖(mulOp u) g‖ ^ 2 ≤ ‖g‖ ^ 2
  rw [← add_sub_cancel g (mulOp u g), ← jolt_apply, norm_add_sq (𝕜 := ℂ)] at this
  --> this : ‖g‖ ^ 2 + 2 * RCLike.re ⟪g, (jolt u) g⟫ + ‖(jolt u) g‖ ^ 2 ≤ ‖g‖ ^ 2
  rw [add_comm, norm_add_sq (𝕜 := ℂ), norm_smul, inner_smul_left, mul_one_sub, mul_comm (conj β)]
  --> ⊢ (‖β‖ * ‖g‖) ^ 2 + 2 * RCLike.re (⟪g, (jolt u) g⟫ * (starRingEnd ℂ) β) + ‖(jolt u) g‖ ^ 2 ≤ ‖β‖ ^ 2 * ‖g‖ ^ 2 - 2 * (⟪g, (jolt u) g⟫ - ⟪g, (jolt u) g⟫ * (starRingEnd ℂ) β).re
  simp only [RCLike.re_to_complex, Complex.sub_re] at this ⊢
  --> this : ‖g‖ ^ 2 + 2 * ⟪g, (jolt u) g⟫.re + ‖(jolt u) g‖ ^ 2 ≤ ‖g‖ ^ 2
  --> ⊢ (‖β‖ * ‖g‖) ^ 2 + 2 * ….re + ‖(jolt u) g‖ ^ 2 ≤ ‖β‖ ^ 2 * ‖g‖ ^ 2 - 2 * (⟪g, (jolt u) g⟫.re - (⟪g, (jolt u) g⟫ * (starRingEnd ℂ) β).re)
  linarith

theorem fermiProj_born : fermiProj kF (born kF u φ) = 0 := by
  rw [born_apply, (fermiProj kF).map_sub, fermiProj_fermiProj, sub_self]

theorem pairing_born (hφ : fermiProj kF φ = 0) :
    pairing φ (born kF u h) = -pairing φ (recoil u h) := by
  rw [born_apply, pairing_sub, ← pairing_fermiProj, hφ, pairing_comm 0, pairing_zero, sub_zero,
    jolt_apply, pairing_sub, pairing_sub, neg_sub, unkick]

theorem norm_pairing_sub_pairing_le (ha : ‖φ - ψ‖ ≤ a) (hb : ‖g‖ ≤ b) (hc : ‖ψ‖ ≤ c)
    (hd : ‖g - h‖ ≤ d) : ‖pairing φ g - pairing ψ h‖ ≤ b * a + c * d := by
  simpa only [sub_pairing, pairing_sub, sub_add_sub_cancel, mul_comm a] using
    norm_add_le_of_le (norm_pairing_le ha hb) (norm_pairing_le hc hd)

/-- The explicit formula for the surplus of a particle over Born's approximation. -/
noncomputable def modeSurplus (u : Space → ℂ) (γ : ℕ → Orbital) (l : ℕ → ℝ) (j : ℕ) : Orbital :=
  modeParticle u γ l j + (l j : ℂ) • bar (modeParticle u γ l j)

/-- The explicit particle may replace the true one against a kicked hole. -/
theorem norm_pairing_kick_sub_le (hv : IsKick v) (hh : fermiProj kF h = h) (ha : ‖h‖ ≤ a) :
    ‖pairing (particle kF u γ j) (mulOp v h) - pairing (jolt v (modeParticle u γ l j)) h‖ ≤
      particleMiss kF u γ l j * (2 * a) := by
  refine le_of_eq_of_le (congrArg _ ?_) (norm_pairing_le le_rfl (norm_jolt_le hv ha))
  --> ⊢ … = pairing (particle kF u γ j - modeParticle u γ l j) ((jolt v) h)
  rw [jolt_pairing hv, sub_pairing, jolt_apply, pairing_sub (particle ..), pairing_comm _ h,
    particle, pairing_hole_amplitude hh, sub_zero]

namespace Resolves

variable (H : Resolves kF u γ l κ N τ σ ε) (hj : j ∈ range N)
include H hj

theorem norm_particle_le (hu : IsGentle kF u a) :
    ‖particle kF u γ j‖ ≤ a ∧ ‖modeParticle u γ l j‖ ≤ a + ε :=
  have := (hu.norm_apply_le (H.orthonormal.bar.norm_eq hj).le).trans_eq (mul_one a)
  ⟨this, (norm_le_insert (particle kF u γ j) _).trans (add_le_add this (H.miss.single hj))⟩

/-- The error of the explicit formula for the surplus. -/
theorem norm_born_sub_le :
    ‖born kF u (particle kF u γ j) - modeSurplus u γ l j‖ ≤ 4 * particleMiss kF u γ l j := by
  have miss : ‖particle kF u γ j - modeParticle u γ l j‖ ≤ particleMiss kF u γ l j := le_rfl
  have zero : fermiProj kF (particle kF u γ j) = 0 := fermiProj_amplitude
  refine le_of_eq_of_le (congrArg _ ?_) ((norm_sub_le_of_le
    (norm_add_le_of_le miss ((norm_smul (l j : ℂ) _).trans_le
      (mul_le_mul ((Complex.norm_real _).trans_le (H.value j hj).2)
        ((norm_bar _).trans_le miss) (norm_nonneg _) zero_le_one)))
    ((1 - fermiProj kF).le_of_opNorm_le_of_le
      norm_one_sub_fermiProj_le (H.norm_unkick_sub_le hj))).trans_eq (by ring))
  --> ⊢ … = particle kF u γ j - modeParticle u γ l j + ↑(l j) • bar (particle kF u γ j - modeParticle u γ l j) - (1 - fermiProj ↑kF) ((unkick u) (particle kF u γ j) - (↑(1 / l j - l j) • γ j - ↑(l j) • bar (particle kF u γ j)))
  simp only [born_apply, modeSurplus, sub_apply, one_apply_eq_self, (fermiProj kF).map_sub, bar_sub,
    (fermiProj kF).map_smul, H.hole, ← bar_fermiProj, zero,
    norm_eq_zero.1 ((norm_bar 0).trans norm_zero)]
  --> ⊢ particle kF u γ j - (unkick u) (particle kF u γ j) - (0 - (fermiProj ↑kF) ((unkick u) (particle kF u γ j))) - (modeParticle u γ l j + ↑(l j) • bar (modeParticle u γ l j)) = … + ↑(l j) • (bar (particle kF u γ j) - bar (modeParticle u γ l j)) - ((unkick u) (particle kF u γ j) - … - ((fermiProj ↑kF) ((unkick u) (particle kF u γ j)) - (↑(1 / l j - l j) • γ j - ↑(l j) • 0)))
  module

/-- The explicit particle may replace the true one against a twice kicked hole. -/
theorem norm_pairing_recoil_sub_le (hv : IsKick v) (hh : fermiProj kF h = h) (ha : ‖h‖ ≤ a) :
    ‖pairing (particle kF u γ j) (recoil u (mulOp v h)) -
        (pairing (jolt v (recoil u (modeParticle u γ l j))) h +
          (1 / l j - l j : ℝ) * pairing (γ j) h)‖ ≤
      particleMiss kF u γ l j * (6 * a) := by
  have hu := H.1.1.conjugate
  --> hu : IsKick fun x => (starRingEnd ℂ) (u x)
  refine le_of_eq_of_le (congrArg _ ?_) ((norm_add_le_of_le (H.norm_pairing_unkick_sub_le hj hh ha)
    (norm_pairing_le (le_refl (particleMiss kF u γ l j))
      (norm_jolt_le hu (norm_jolt_le hv ha)))).trans_eq (by ring))
  --> ⊢ … = pairing ((unkick u) (particle kF u γ j)) h - ↑(1 / l j - l j) * pairing (γ j) h + pairing (particle kF u γ j - modeParticle u γ l j) ((jolt fun x => (starRingEnd ℂ) (u x)) ((jolt v) h))
  have : pairing (particle kF u γ j) h = 0 := (pairing_comm ..).trans (pairing_hole_amplitude hh)
  rw [jolt_pairing hv, jolt_pairing hu, unkick_pairing H.1.1]
  --> ⊢ … - (pairing (modeParticle u γ l j) … + ↑(1 / l j - l j) * pairing (γ j) h) = pairing (particle kF u γ j) ((unkick u) h) - ↑(1 / l j - l j) * pairing (γ j) h + pairing (particle kF u γ j - modeParticle u γ l j) ((jolt fun x => (starRingEnd ℂ) (u x)) ((jolt v) h))
  simp only [sub_pairing, jolt_apply, (mulOp _).map_sub, pairing_sub, this, unkick]
  ring

end Resolves

end Jellium.TwoSided

end Jellium.Upper.TwoSided.Leakage

section Jellium.Upper.TwoSided.Placed

/-!
# Two dipoles in place

We move what is known about each upright dipole to its place at a node. An entry `e` is the dipole
on the side `e / 2`, in the field `e % 2` of the other one. That is their relative spin, so in
unequal seas a job has only half of the entries.
-/

open MeasureTheory Finset Jellium.Kick Jellium.Math Numerics Jellium.Dipoles
open Complex (I)
open scoped Shortcuts ComplexConjugate

namespace Jellium.TwoSided

theorem up_job_dipole_div (job side : ℕ) :
    up_job_dipole job side / up_spins = up_job_shell job side :=
  (Math.digits_spec (Nat.mod_lt _ up_spins_pos)).1

namespace Node

variable (X : Node)

/-- The number of the dipole on each side. -/
noncomputable abbrev index (side : ℕ) : ℕ := up_job_dipole X.job side

/-- The sea that the dipole on one side kicks with `J s`. -/
noncomputable abbrev sea (side s : ℕ) : Fermi := seasOf (X.index side) s

/-- The number of modes that an entry has for each use. -/
noncomputable abbrev rank (e use : ℕ) : ℕ := up_job_rank X.job e use

/-- The constants of an entry, which `up_job_constant` lists. -/
noncomputable abbrev limit (e n : ℕ) : ℕ := up_job_limit X.job e n

/-- The weights of the particles in sea `s`, or of their surplus if `s = 2`. -/
noncomputable abbrev weight (side s : ℕ) : ℕ → ℕ := up_mode_weight (X.index side) s

/-- The two dipoles can have the relative spin `e % 2`. -/
class Has (e : ℕ) : Prop where
  eq : up_job_has X.job (e % 2) = 1

/-- A word that the checker computes only if the dipoles can have the relative spin `e % 2`. -/
noncomputable def provided (e w : ℕ) : ℕ := if up_job_has X.job (e % 2) = 1 then w else 0

variable {e : ℕ} [has : X.Has e]

theorem provided_eq (w : ℕ) : X.provided e w = w := ite_eq_left has.eq

variable (e)

theorem has_of (e' : ℕ) (h : e % 2 = e' % 2 := by omega) : X.Has e' := ⟨h ▸ has.eq⟩

theorem relativeSpin : RelativeSpin (X.sea 0) (X.sea 1) (e % 2) :=
  relativeSpin_of_eq (e.mod_lt two_pos) (flag_eq_one.1 has.eq)

/-- Two kicks act on the same sea if their numbers add up to the relative spin. -/
theorem sea_eq (s t : ℕ) (h : s < 2 ∧ t < 2 ∧ e % 2 = (s + t) % 2 := by omega) :
    X.sea 1 t = X.sea 0 s := by
  obtain rfl | rfl : t = 0 ∨ t = 1 := by omega
  --> ⊢ X.sea 1 0 = X.sea 0 s
  · exact (X.relativeSpin e).own.trans (congrArg _ (by omega))
  --> ⊢ X.sea 1 1 = X.sea 0 s
  · exact (X.relativeSpin e).other.trans (congrArg _ (by omega))

theorem entry_sea (he : e < 4 := by omega) : X.sea (1 - e / 2) (e % 2) = X.sea (e / 2) 0 := by
  obtain h | h : e / 2 = 0 ∨ e / 2 = 1 := by omega
  all_goals rw [h]
  --> ⊢ X.sea (1 - 0) (e % 2) = X.sea 0 0
  exacts [X.sea_eq e 0 (e % 2), (X.sea_eq e (e % 2) 0).symm]

end Node

namespace Scene

variable (S : Scene) {side e s j n : ℕ} {τ : Space → ℝ} {σ : ℝ}

/-- The dipole on each side. -/
noncomputable def ends (side : ℕ) : Dipole :=
  dipole (S.motion side) (up_dipole_length (S.index side))

/-- End `s` of the dipole on one side. -/
noncomputable def point (side s : ℕ) : Space := if s = 0 then (S.ends side).1 else (S.ends side).2

/-- The kick that the dipole on one side gives to sea `s`. -/
noncomputable def kick (side s : ℕ) (z : Space) : ℂ :=
  kickOf S.J (S.index side) s ((S.motion side).symm z)

/-- Member `m` of the dipole on one side. -/
noncomputable def member (side m : ℕ) (z : Space) : ℂ := S.F m ((S.motion side).symm z)

/-- The dressed hole at end `s` of the dipole on one side. -/
noncomputable def dressed (side s : ℕ) : Orbital :=
  ∑ z ∈ range 2, I ^ ((1 + 2 * s) * z) • transport (S.motion side) (S.h (S.index side) z)

/-- The second dressed hole of a dipole, after its own kick. -/
noncomputable abbrev kicked (side : ℕ) : Orbital := mulOp (S.kick side 0) (S.dressed side 1)

/-- The holes of a dipole's modes in sea `s`. -/
noncomputable def hole (side s j : ℕ) : Orbital :=
  transport (S.motion side) (S.γ (S.index side) s j)

/-- The particles of a dipole's modes in sea `s`. -/
noncomputable abbrev mode (side s : ℕ) : ℕ → Orbital :=
  particle (S.sea side s) (S.kick side s) (S.hole side s)

/-- The explicit formulas for the particles of a dipole's modes. -/
noncomputable abbrev guess (side s : ℕ) : ℕ → Orbital :=
  modeParticle (S.kick side s) (S.hole side s) (up_value (S.index side) s)

/-- The distance between each `mode` and its `guess`. -/
noncomputable abbrev miss (side s : ℕ) : ℕ → ℝ :=
  particleMiss (S.sea side s) (S.kick side s) (S.hole side s) (up_value (S.index side) s)

/-- The surplus of the particles over Born's approximation. -/
noncomputable abbrev extra (side j : ℕ) : Orbital :=
  born (S.sea side 0) (S.kick side 0) (S.mode side 0 j)

/-- The overlap that gives the phase (`s < 2`) or the noise (`s = 2`). -/
noncomputable def link (s : ℕ) : ℂ :=
  vertexOverlap (S.motion 0) (S.motion 1)
    (up_phase_vertex (up_job_shell S.job 0) s 0) (up_phase_vertex (up_job_shell S.job 1) s 1)

/-- The particle that the other kick makes of the dressed hole at the end `s`. -/
noncomputable abbrev made (e s : ℕ) : Orbital :=
  amplitude (S.sea (e / 2) 0) (S.kick (1 - e / 2) (e % 2)) (S.dressed (e / 2) s)

/-- The assertions about one entry of the job. -/
theorem entry_ready (e : ℕ) (he : e < 4 := by omega) :
    S.index (e / 2) < up_dipoles ∧ 2 * up_det_error (S.index (e / 2)) < up_det (S.index (e / 2)) ∧
    up_amplitude (S.index (e / 2)) 0 + up_amplitude (S.index (1 - e / 2)) (e % 2) < 1 ∧
    0 < up_job_zoom S.job ∧ 0 < up_job_entry S.job (e / 2) ∧ 0 < up_job_log S.job ∧
    0 < up_job_share S.job 0 :=
  flag_eq_one.1 (S.checks.entries _ S.job_lt e he).1

/-- The relations between the numbers of modes that an entry uses. -/
theorem ranks_le (e : ℕ) (he : e < 4 := by omega) :
    S.rank e useHoles ≤ S.rank e useReply ∧
    max (S.rank e useBorn) (S.rank e useSurpluses) ≤ S.rank e useSurplusNorm ∧
    max (max (S.rank e useReply) (S.rank e useParticles)) (S.rank e useSurplusNorm) ≤
      S.rank e useKept ∧
    S.rank e useSurplusNorm ≤ up_surplus_rank (S.index (1 - e / 2)) ∧
    (∀ s < 2, S.rank e (useHoles + s) ≤ S.rank e (useParticles + s)) ∧
    up_own_rank S.job e useParticles ≤ up_own_rank S.job e useFeed :=
  flag_eq_one.1 (S.checks.entries _ S.job_lt e he).2.1

/-- The constants of an entry are rounded upwards. -/
theorem le_limit (e n : ℕ) {x : ℝ} (h : e < 4 ∧ n < 16 := by omega)
    (hx : up_job_constant S.job e n = x := by simp [up_job_constant, up_joint_inverse]) :
    x ≤ ulps (S.limit e n) :=
  hx ▸ le_ulps_above ((S.checks.entries _ S.job_lt e h.1).2.2.2.1 n h.2)

theorem index_lt (side : ℕ) (h : side < 2 := by omega) : S.index side < up_dipoles := by
  simpa using (S.entry_ready (2 * side)).1

theorem le_weight (h : side < 2 ∧ s < 3) (hj : j < up_weight_count (S.index side) s) :
    (if s < 2 then up_strength (S.index side) s j else up_surplus_weight (S.index side) j) ≤
      ulps (S.weight side s j) := by
  have := S.checks.weights _ (S.index_lt side) s h.2 j hj
  --> this : 0 < up_mode_weight (S.index side) s j
  simp only [up_mode_weight, ite_eq_left hj] at this ⊢
  --> this : 0 < up_above (if s < 2 then up_strength (S.index side) s j else up_surplus_weight (S.index side) j)
  --> ⊢ … ≤ ulps (up_above (if s < 2 then up_strength (S.index side) s j else up_surplus_weight (S.index side) j))
  exact le_ulps_above this

theorem solved (side : ℕ) (h : side < 2 := by omega) :
    IsModal S.J S.F (S.index side) (S.h (S.index side)) (S.γ (S.index side)) :=
  S.isModal _ (S.index_lt side)

/-- The phases between the dipoles, and their noise, are overlaps. -/
theorem phases :
    (∀ s < 2,
      |S.J s ((S.ends 1).1 - (S.ends 0).1) - S.J s ((S.ends 1).2 - (S.ends 0).2) - (S.link s).im| ≤
        ulps (S.limit 0 limPhase)) ∧
    ‖-noise (S.J 2) (S.ends 0) (S.ends 1) - S.link 2‖ ≤ ulps (S.limit 0 limPhase) := by
  obtain ⟨phase, noise⟩ := S.hasPhases _ (lt_up_dipoles.1 (S.index_lt 0)) _
    (lt_up_dipoles.1 (S.index_lt 1)) _ S.distance_spec.1 _ _ (S.norm_motion_sub two_pos)
  --> noise : ‖-↑(Kick.noise (S.J 2) (dipole (S.motion 0) (up_length (S.index 0 / up_spins))) (dipole (S.motion (1 - 0)) (up_length (S.index 1 / up_spins)))) - (fun s => vertexOverlap (S.motion 0) (S.motion (1 - 0)) (up_phase_vertex (S.index 0 / up_spins) s 0) (up_phase_vertex (S.index 1 / up_spins) s 1)) 2‖ ≤ up_phase_error (S.index 0 / up_spins) (S.index 1 / up_spins)
  simp only [ends, up_dipole_length, up_job_dipole_div] at phase noise ⊢
  --> noise : ‖-↑(Kick.noise (S.J 2) (dipole (S.motion 0) (up_length (up_job_shell S.job 0))) (dipole (S.motion (1 - 0)) (up_length (up_job_shell S.job 1)))) - vertexOverlap (S.motion 0) (S.motion (1 - 0)) (up_phase_vertex (up_job_shell S.job 0) 2 0) (up_phase_vertex (up_job_shell S.job 1) 2 1)‖ ≤ up_phase_error (up_job_shell S.job 0) (up_job_shell S.job 1)
  --> ⊢ (long)
  exact ⟨fun s hs => (phase s hs).trans (S.le_limit 0 limPhase),
    noise.trans (S.le_limit 0 limPhase)⟩

theorem weak (side s : ℕ) (h : side < 2 ∧ s < 2 := by omega) :
    IsWeakKick (S.sea side s) (kickOf S.J (S.index side) s) :=
  ((S.solved side).isLocal s h.2).weak

/-- The placed kicks are gentle. -/
theorem gentle (side s : ℕ) (h : side < 2 ∧ s < 2 := by omega) :
    IsGentle (S.sea side s) (S.kick side s) (up_amplitude (S.index side) s) :=
  have L := ((S.solved side).isLocal s h.2).move (S.motion side)
  ⟨L.weak, L.norm_le⟩

theorem isKick (side s : ℕ) (h : side < 2 ∧ s < 2 := by omega) : IsKick (S.kick side s) :=
  (S.gentle side s).1.1

theorem dressed_eq (side : ℕ) :
    S.dressed side 0 = transport (S.motion side) (S.h (S.index side) 0 + I • S.h (S.index side) 1) ∧
    S.dressed side 1 =
      transport (S.motion side) (S.h (S.index side) 0 - I • S.h (S.index side) 1) := by
  simp [dressed, sum_range_succ, sub_eq_add_neg]

/-- The placed holes solve the placed problem. -/
theorem areDressed (side : ℕ) (h : side < 2 := by omega) :
    AreDressed (S.sea side 0) (S.kick side 0) (S.ends side) (S.dressed side 0) (S.dressed side 1)
      (up_entry (S.index side)) (up_dressing (S.index side)) (up_probe_error (S.index side)) := by
  rw [(S.dressed_eq side).1, (S.dressed_eq side).2]
  --> ⊢ AreDressed (S.sea side 0) (S.kick side 0) (S.ends side) ((transport (S.motion side)) (S.h (S.index side) 0 + I • S.h (S.index side) 1)) ((transport (S.motion side)) (S.h (S.index side) 0 - I • S.h (S.index side) 1)) (up_entry (S.index side)) (up_dressing (S.index side)) (up_probe_error (S.index side))
  exact (S.solved side).dressed.transport _ (S.weak side 0).memLp

theorem isNear (side s : ℕ) (h : side < 2 ∧ s < 2 := by omega) :
    IsNear (S.sea side 0) (S.dressed side s) (S.point side s) (up_dressing (S.index side)) ∧
    ‖toeplitz (S.sea side 0) (S.kick side 0) (S.dressed side s) -
        freeHole (S.sea side 0) (S.point side s)‖ ≤
      up_probe_error (S.index side) := by
  obtain ⟨p, q, -⟩ := S.areDressed side
  --> p : IsNear (S.sea side 0) (S.dressed side 0) (S.ends side).1 (up_dressing (S.index side)) ∧ IsNear (S.sea side 0) (S.dressed side 1) (S.ends side).2 (up_dressing (S.index side))
  --> q : ‖(toeplitz (↑(S.sea side 0)) (S.kick side 0)) (S.dressed side 0) - freeHole (↑(S.sea side 0)) (S.ends side).1‖ ≤ up_probe_error (S.index side) ∧ ‖(toeplitz (↑(S.sea side 0)) (S.kick side 0)) (S.dressed side 1) - freeHole (↑(S.sea side 0)) (S.ends side).2‖ ≤ up_probe_error (S.index side)
  obtain rfl | rfl : s = 0 ∨ s = 1 := by omega
  --> ⊢ IsNear (S.sea side 0) (S.dressed side 0) (S.point side 0) (up_dressing (S.index side)) ∧ ‖… (S.dressed side 0) - freeHole (↑(S.sea side 0)) (S.point side 0)‖ ≤ up_probe_error (S.index side)
  exacts [⟨p.1, q.1⟩, ⟨p.2, q.2⟩]

/-- The dressed holes of an entry are holes for the other kick too. -/
theorem hole_dressed (e s : ℕ) [S.Has e] (h : e < 4 ∧ s < 2 := by omega) :
    fermiProj (S.sea (1 - e / 2) (e % 2)) (S.dressed (e / 2) s) = S.dressed (e / 2) s :=
  S.entry_sea e ▸ (S.isNear (e / 2) s).1.1

theorem norm_dressed_le (side s : ℕ) (h : side < 2 ∧ s < 2 := by omega) :
    ‖S.dressed side s‖ ≤ 1.25 := by linarith [(S.isNear side s).1.norm_le, (S.isNear side s).1.2.1]

/-- The norm of a dressed hole. -/
theorem norm_dressed_sq (side s : ℕ) (h : side < 2 ∧ s < 2 := by omega) :
    ‖S.dressed side s‖ ^ 2 = up_probe_square (S.index side) := by
  obtain rfl | rfl : s = 0 ∨ s = 1 := by omega
  --> ⊢ ‖S.dressed side 0‖ ^ 2 = up_probe_square (S.index side)
  all_goals simp only [S.dressed_eq side, norm_transport, (S.solved side).mass]

/-- The weighted surpluses obey Bessel's inequality. -/
theorem isRest_extra (h : side < 2) (hn : n ≤ up_surplus_rank (S.index side)) :
    IsRest (S.extra side) (ulps <| S.weight side 2 ·) n 0 0 := by
  refine isRest_zero hn (fun j hj => S.le_weight (s := 2) (by omega) (hj.trans_le hn))
    fun c => le_of_eq_of_le ?_ ((S.solved side).surplus c)
  --> c : ℕ → ℂ
  --> ⊢ ‖∑ j ∈ range (up_surplus_rank (S.index side)), c j • S.extra side j‖ ^ 2 = ‖∑ j ∈ range (up_surplus_rank (S.index side)), c j • (born (seasOf (S.index side) 0) (kickOf S.J (S.index side) 0)) (particle (seasOf (S.index side) 0) (kickOf S.J (S.index side) 0) (S.γ (S.index side) 0) j)‖ ^ 2
  unfold extra mode kick
  --> ⊢ ‖∑ j ∈ …, c j • (born (S.sea side 0) fun z => kickOf S.J (S.index side) 0 ((AffineIsometryEquiv.symm (S.motion side)) z)) (particle (S.sea side 0) (fun z => kickOf S.J (S.index side) 0 ((AffineIsometryEquiv.symm (S.motion side)) z)) (S.hole side 0) j)‖ ^ 2 = …
  simp only [particle, hole, born_apply, unkick, bar_transport,
    isTransported_amplitude _ (S.weak side 0) _,
    mulOp_transport _ _ (S.weak side 0).conjugate.memLp, fermiProj_transport,
    ← (transport _).map_sub, ← (transport _).map_smul, ← map_sum, norm_transport]

/-- We know the first `n` modes of a kick, and what they leave out. -/
structure Keeps (side s n : ℕ) (τ : Space → ℝ) (σ : ℝ) : Prop
    extends Resolves (S.sea side s) (S.kick side s) (S.hole side s) (up_value (S.index side) s)
      (up_strength (S.index side) s) n τ σ (up_leakage (S.index side) s) where
  lt : side < 2 ∧ s < 2
  le : n ≤ up_mode_count (S.index side) s

/-- Every use of an entry has a valid truncation of the modes. -/
theorem exists_keeps (e use : ℕ) (h : e < 4 ∧ use < 11 := by omega) :
    ∃ τ, S.Keeps (1 - e / 2) (e % 2) (S.rank e use) τ (up_job_tail S.job e use) ∧
      ∀ [S.Has e], ∀ s < 2,
        let k := up_job_level S.job e use
        let w := S.meet (e / 2) (up_point (S.index (e / 2)) k)
          (up_tail (S.index (1 - e / 2)) (e % 2) k)
        (if k = 0 then ‖S.made e s‖ ^ 2 else τ (S.point (e / 2) s)) ≤
          (if s = 0 then w.re - w.im else w.re + w.im) +
            up_tail_error (S.index (1 - e / 2)) (e % 2) k := by
  obtain ⟨lt, le⟩ := flag_eq_one.1 ((S.checks.entries _ S.job_lt e h.1).2.2.1 use h.2)
  --> lt : up_job_level S.job e use < up_levels (up_job_dipole S.job (1 - e / 2)) (e % 2)
  --> le : up_job_rank S.job e use ≤ up_mode_count (up_job_dipole S.job (1 - e / 2)) (e % 2)
  obtain ⟨τ, R, H⟩ := (S.solved (1 - e / 2)).resolves _ (e.mod_lt two_pos) _ lt
  --> τ : Space → ℝ
  --> R : Resolves (seasOf (S.index (1 - e / 2)) (e % 2)) (kickOf S.J (S.index (1 - e / 2)) (e % 2)) (S.γ (S.index (1 - e / 2)) (e % 2)) (up_value (S.index (1 - e / 2)) (e % 2)) (up_strength (S.index (1 - e / 2)) (e % 2)) (up_rank (S.index (1 - e / 2)) (e % 2) (up_job_level S.job e use)) τ (up_tail_norm (S.index (1 - e / 2)) (e % 2) (up_job_level S.job e use)) (up_leakage (S.index (1 - e / 2)) (e % 2))
  replace H := H _ (S.index_lt (e / 2)) (S.motion (e / 2)) (S.motion (1 - e / 2))
  refine ⟨_, ⟨R.transport _, by omega, le⟩, fun {_} => ?_⟩
  --> x✝ : S.Has e
  --> ⊢ ∀ s < 2, let k := up_job_level S.job e use; let w := …; (if k = 0 then ‖S.made e s‖ ^ 2 else τ ((AffineIsometryEquiv.symm (S.motion (1 - e / 2))) (S.point (e / 2) s))) ≤ …
  by_cases k : up_job_level S.job e use = 0 <;> simp only [k, Nat.forall_lt_succ_right, reduceIte,
    Nat.not_lt_zero, false_imp_iff, implies_true, true_and, one_ne_zero, made, S.dressed_eq]
  --> k : up_job_level S.job e use = 0  ⊢ (long)
  · simp only [up_tail_error, ite_true, add_zero]
    exact (S.solved (e / 2)).far _ (S.index_lt (1 - e / 2)) _ (e.mod_lt two_pos) (S.entry_sea e) _ _
  --> k : ¬up_job_level S.job e use = 0  ⊢ (long)
  · exact H k

/-- The truncation of `exists_keeps`, by the side and the sea. -/
theorem keeps (side s e use : ℕ)
    (h : (e < 4 ∧ use < 11) ∧ 1 - e / 2 = side ∧ e % 2 = s := by (try unfold up_mate); omega) :
    ∃ τ, S.Keeps side s (S.rank e use) τ (up_job_tail S.job e use) :=
  h.2.1 ▸ h.2.2 ▸ (S.exists_keeps e use h.1).imp fun _ => And.left

namespace Keeps

variable {S} (K : S.Keeps side s n τ σ)
include K

/-- The truncation stays valid with the rounded weights. -/
theorem rounded :
    Resolves (S.sea side s) (S.kick side s) (S.hole side s) (up_value (S.index side) s)
      (ulps <| S.weight side s ·) n τ σ (up_leakage (S.index side) s) :=
  have ⟨_, hs⟩ := K.lt
  K.mono (fun _ hj => (ite_eq_left hs).ge.trans
    (S.le_weight (by omega) (hj.trans_le (K.le.trans (ite_eq_left hs).ge)))) le_rfl

/-- The explicit particles move with the dipole. -/
theorem guess_eq :
    S.guess side s j = transport (S.motion side) (modeParticle
      (kickOf S.J (S.index side) s) (S.γ (S.index side) s) (up_value (S.index side) s) j) := by
  unfold guess kick
  --> ⊢ modeParticle (fun z => kickOf S.J (S.index side) s ((AffineIsometryEquiv.symm (S.motion side)) z)) (S.hole side s) (up_value (S.index side) s) j = …
  simp only [modeParticle, Scene.hole, bar_transport,
    mulOp_transport _ _ (S.weak side s K.lt).memLp, (transport _).map_sub, (transport _).map_smul]

variable (hj : j ∈ range n)
include hj

theorem hasMode : HasMode S.J S.F (S.index side) (S.γ (S.index side) s) s j :=
  (S.solved side K.lt.1).hasMode s K.lt.2 j ((mem_range.1 hj).trans_le K.le)

theorem toFun_hole :
    (S.hole side s j).toFun =ᵐ[volume] S.member side (up_hole (S.index side) s j) :=
  toFun_transport _ (K.hasMode hj).hole

theorem toFun_guess :
    (S.guess side s j).toFun =ᵐ[volume] S.member side (up_particle (S.index side) s j) :=
  K.guess_eq ▸ toFun_transport _ (K.hasMode hj).particle

theorem toFun_recoil :
    (recoil (S.kick side s) (S.guess side s j)).toFun =ᵐ[volume]
      S.member side (up_recoil (S.index side) s j) :=
  (toFun_jolt K.conjugate (K.toFun_guess hj)).trans
    (.of_forall fun _ => ((K.hasMode hj).recoil _).symm)

omit K

theorem hasOwnMode (K : S.Keeps side 0 n τ σ) :
    HasOwnMode S.J S.F (S.index side) (S.γ (S.index side) 0) j :=
  (S.solved side K.lt.1).hasOwnMode j ((mem_range.1 hj).trans_le K.le)

/-- The explicit surplus is a tabulated member. -/
theorem toFun_surplus (K : S.Keeps side 0 n τ σ) :
    (modeSurplus (S.kick side 0) (S.hole side 0) (up_value (S.index side) 0) j).toFun =ᵐ[volume]
      S.member side (up_surplus (S.index side) j) :=
  (Orbital.toFun_add ..).trans (((K.toFun_guess hj).add ((Orbital.toFun_smul ..).trans
    (((toFun_bar _).trans ((K.toFun_guess hj).fun_comp conj)).const_smul _))).trans
    (.of_forall fun _ => ((K.hasOwnMode hj).surplus _).symm))

end Keeps

end Scene

end Jellium.TwoSided

end Jellium.Upper.TwoSided.Placed

section Jellium.Upper.TwoSided.Meaning

/-!
# What the sums at a node mean

We identify the sums of overlaps of each role with ingredients of the formulas for the entries and
the determinants.

`Roles.py` lists the roles, and `Sketches.lean` names the vectors that they describe.
-/

open MeasureTheory Finset Jellium.Kick Jellium.Math Numerics Jellium.Dipoles
open Complex (I)
open scoped Shortcuts ComplexConjugate ComplexInnerProductSpace

namespace Jellium.TwoSided

theorem Panel.Holds.readdress {M : Panel} {m n : ℕ} {y : ℕ → ℕ → ℂ} {v w : ℕ → ℕ → ℕ}
    (h : M.Holds m n y) (eq : ∀ i j, v i j = M.word i j ∧ w j i = M.word i j) :
    Holds { M with word := v } m n y ∧ Holds { M with word := w } n m fun j i => y i j := by
  simp only [Holds, Near, eq]
  exact ⟨h, h.flip⟩

namespace Node

variable (X : Node) (role e : ℕ)

/-- The sums of a role. -/
noncomputable def words (j : ℕ) : ℕ := X.value (X.origin (4 * role + e) + j)

/-- The radii of the sums of a role. -/
noncomputable def radii (j : ℕ) : ℕ := X.radius (X.origin (4 * role + e) + j)

/-- The discs of the sums of a role. -/
noncomputable def scalar (j : ℕ) : ℕ := up_lanes_disc (X.words role e j) (X.radii role e j)

/-- The sums of a role, as a matrix. -/
noncomputable def panel : Panel :=
  let norm (f : ℕ → ℕ) := up_root (up_mass (up_role_zoom X.job role)
    (∑ i ∈ range (up_role_rows X.job role e), ∑ j ∈ range (up_role_columns X.job role e),
      f (X.offset (4 * role + e) i j)))
  ⟨up_role_zoom X.job role, fun i j => X.words role e (X.offset (4 * role + e) i j),
    norm fun k => up_lanes_square (X.words role e k),
    up_above (up_role_slack X.job role e) + norm fun k => up_squared (X.radii role e k)⟩

/-- The `panel`, with the modes of `side` as its rows and those of `side'` as its columns. -/
noncomputable def turned (side side' : ℕ) : Panel :=
  let stride (side : ℕ) := if side = 0 then up_box (up_shelf X.job) (4 * role + e) 2 else 1
  { X.panel role e with
    word i j := X.value (X.origin (4 * role + e) + i * stride side + j * stride side') }

/-- The matrix of an entry for the particles (`kind = 0`), the holes (2) or the surplus (4). -/
noncomputable def matrix (kind : ℕ) : ℕ → ℕ → Panel :=
  X.turned (14 + (kind + e / 3)) (e % 2 - e / 2)

theorem holds_turned {role e m n : ℕ} {b b' : ℕ → Orbital}
    (h : (X.panel role e).Holds m n fun i j => pairing (b i) (b' j)) :
    ((X.turned role e 0 1).Holds m n fun i j => pairing (b i) (b' j)) ∧
    (X.turned role e 1 0).Holds n m fun j i => pairing (b' j) (b i) := by
  simp only [pairing_comm (b' _)]
  --> ⊢ … ∧ (X.turned role e 1 0).Holds n m fun j i => pairing (b i) (b' j)
  refine h.readdress fun i j => ?_
  --> i j : ℕ  ⊢ (long)
  constructor <;> exact congrArg X.value (by simp [offset]; ring)

end Node

namespace Scene

variable (S : Scene) {side p e s t i j k m n role : ℕ} {φ ψ : Orbital} {f : Space → ℂ}

/-- The sum that a role asks for, without its zoom. -/
noncomputable def sum (role e i j : ℕ) : ℂ :=
  ∑ c ∈ range (up_role_terms S.job role),
    I ^ up_role_power role e c * up_role_factor S.job role e j c *
      S.exact (e / 2) (up_own_member S.job role e i j c) (up_other_member S.job role e i j c)

/-- Each word is within its radius of the exact sum of overlaps, and fits in its lanes. -/
theorem norm_sum_sub_le
    (h : role < 19 ∧ e < 4 ∧ i < up_role_rows S.job role e ∧ j < up_role_columns S.job role e)
    (hk : S.offset (4 * role + e) i j = k) :
    ‖S.sum role e i j - lanesValue (S.words role e k) / up_role_zoom S.job role‖ ≤
      ulps (S.radii role e k) / up_role_zoom S.job role ∧
    ‖lanesValue (S.words role e k)‖ < 32 := by
  have pos : up_role_zoom S.job role ≠ 0 := by
    have := (S.entry_ready 0).2.2.2.1
    --> this : 0 < up_job_zoom S.job
    simp only [up_role_zoom]
    --> ⊢ (if role = 5 then 16 else if role = 7 then 2 else if role < 10 then 1 else if role < 12 then 2 * up_job_zoom S.job else if role < 16 then up_job_zoom S.job else if role < 18 then 1 else up_job_zoom S.job * up_job_zoom S.job) ≠ 0
    split_ifs <;> positivity
  refine hk ▸ (S.role_spec role e i j h).2.value.imp_left fun le => ?_
  --> le : ‖S.roleSum role e i j - lanesValue (S.value (S.origin (4 * role + e) + S.offset (4 * role + e) i j))‖ ≤ ulps (S.radius (S.origin (4 * role + e) + S.offset (4 * role + e) i j))
  --> ⊢ ‖S.sum role e i j - lanesValue (S.words role e (S.offset (4 * role + e) i j)) / ↑(up_role_zoom S.job role)‖ ≤ ulps (S.radii role e (S.offset (4 * role + e) i j)) / ↑(up_role_zoom S.job role)
  rw [sub_div' (mod_cast pos), norm_div, Complex.norm_natCast, sum, sum_mul, Node.words]
  --> ⊢ ‖∑ i_1 ∈ range (up_role_terms S.job role), I ^ up_role_power role e i_1 * ↑(up_role_factor S.job role e j i_1) * S.exact (e / 2) (up_own_member S.job role e i j i_1) (up_other_member S.job role e i j i_1) * ↑(up_role_zoom S.job role) - lanesValue (S.value (S.origin (4 * role + e) + S.offset (4 * role + e) i j))‖ / ↑(up_role_zoom S.job role) ≤ …
  gcongr
  --> ⊢ ‖∑ i_1 ∈ range (up_role_terms S.job role), I ^ up_role_power role e i_1 * ↑(up_role_factor S.job role e j i_1) * S.exact (e / 2) (up_own_member S.job role e i j i_1) (up_other_member S.job role e i j i_1) * ↑(up_role_zoom S.job role) - lanesValue (S.value (S.origin (4 * role + e) + S.offset (4 * role + e) i j))‖ ≤ ulps (S.radii role e (S.offset (4 * role + e) i j))
  rwa [sum_congr rfl (g := S.roleTerm role e i j) fun _ _ => by
    --> x✝ : x✝¹ ∈ range (up_role_terms S.job role)
    --> ⊢ I ^ up_role_power role e x✝¹ * ↑(up_role_factor S.job role e j x✝¹) * S.exact (e / 2) (up_own_member S.job role e i j x✝¹) (up_other_member S.job role e i j x✝¹) * ↑(up_role_zoom S.job role) = S.roleTerm role e i j x✝¹
    push_cast [roleTerm, up_role_weight]; /-> ⊢ … = I ^ up_role_power role e x✝¹ * (↑(up_role_zoom S.job role) * ↑(up_role_factor S.job role e j x✝¹)) * S.exact (e / 2) (up_own_member S.job role e i j x✝¹) (up_other_member S.job role e i j x✝¹) -/ ring]

/-- Each word is within its radius of the sum that its role asks for. -/
theorem word_spec (role e j : ℕ)
    (h : role < 19 ∧ e < 4 ∧ 0 < up_role_rows S.job role e ∧ j < up_role_columns S.job role e := by
      grind [up_role_rows, up_role_columns]) :
    ‖S.sum role e 0 j - lanesValue (S.words role e j) / up_role_zoom S.job role‖ ≤
      ulps (S.radii role e j) / up_role_zoom S.job role ∧
    ‖lanesValue (S.words role e j)‖ < 32 :=
  S.norm_sum_sub_le h (by simp [Node.offset])

theorem inDisc_scalar (role e j : ℕ)
    (h : role < 5 ∧ e < 4 ∧ 0 < up_role_rows S.job role e ∧ j < up_role_columns S.job role e := by
      grind [up_role_rows, up_role_columns]) :
    InDisc (S.sum role e 0 j) (S.scalar role e j) := by
  have := (S.word_spec role e j ⟨by omega, h.2⟩).1
  --> this : ‖S.sum role e 0 j - lanesValue (S.words role e j) / ↑(up_role_zoom S.job role)‖ ≤ ulps (S.radii role e j) / ↑(up_role_zoom S.job role)
  simp (disch := omega) only [up_role_zoom, ite_eq_right, ite_eq_left, Nat.cast_one,
    div_one] at this
  --> this : ‖S.sum role e 0 j - lanesValue (S.words role e j)‖ ≤ ulps (S.radii role e j)
  exact inDisc_lanes this

/-- A box of words stands for any matrix that is within the role's slack of the exact sums. -/
theorem holds_panel {y : ℕ → ℕ → ℂ}
    (h : role < 19 ∧ e < 4 ∧ up_role_rows S.job role e = m ∧ up_role_columns S.job role e = n)
    (hy : RssLe (range m ×ˢ range n)
      (fun p => ‖y p.1 p.2 - S.sum role e p.1 p.2‖) (up_role_slack S.job role e)) :
    (S.panel role e).Holds m n y := by
  simp only [Panel.Holds, Panel.Near, Node.panel, h, ← sum_product']
  exact ⟨(rssLe_mass fun _ _ => norm_lanesValue_sq.le).norm_le (by simp),
    ((hy.add (rssLe_mass fun _ _ => ulps₂_squared.ge)).trans (add_le_ulps
      (le_ulps_above ((S.checks.entries _ S.job_lt e h.2.1).2.2.2.2.2 role h.1)) le_rfl)).norm_le
      fun p hp => (norm_sub_le_norm_sub_add_norm_sub ..).trans
        (add_le_add le_rfl (S.norm_sum_sub_le (by simpa [h] using hp) rfl).1)⟩

theorem pairing_eq_meet (hφ : φ.toFun =ᵐ[volume] S.member side m)
    (hψ : ψ.toFun =ᵐ[volume] S.member (1 - side) n) : pairing φ ψ = S.meet side m n :=
  pairing_eq_integral hφ hψ

/-- An overlap with a dressed hole has two terms, whose factors we may regroup. -/
theorem pairing_dressed (side : ℕ) (m n : ℕ → ℕ) (hφ : φ.toFun =ᵐ[volume] f)
    (h : ∀ z < 2, ∀ x, f x * S.member p (up_probe (S.index p) z) x =
      S.member side (m z) x * S.member (1 - side) (n z) x) (hp : p < 2 := by omega) :
    pairing φ (S.dressed p s) = ∑ z ∈ range 2, I ^ ((1 + 2 * s) * z) * S.meet side (m z) (n z) :=
  (pairing_sum ..).trans (sum_congr rfl fun z hz =>
    (pairing_smul ..).trans (congrArg _
      ((pairing_eq_integral hφ (toFun_transport _ ((S.solved p).probe z (mem_range.1 hz)))).trans
        (congrArg (integral _) (funext (h z (mem_range.1 hz)))))))

theorem pairing_probes (hφ : φ.toFun =ᵐ[volume] S.member (1 - side) n) (h : side < 2 := by omega) :
    pairing φ (S.dressed side s) =
      ∑ z ∈ range 2, I ^ ((1 + 2 * s) * z) * S.meet side (up_probe (S.index side) z) n :=
  S.pairing_dressed side _ (fun _ => n) hφ fun _ _ _ => mul_comm ..

theorem pairing_jolts (hφ : φ.toFun =ᵐ[volume] S.member (1 - side) n) (h : side < 2 := by omega) :
    pairing (jolt (S.kick side 0) φ) (S.dressed side s) =
      ∑ z ∈ range 2, I ^ ((1 + 2 * s) * z) * S.meet side (up_jolt (S.index side) z) n :=
  S.pairing_dressed side _ (fun _ => n) (toFun_jolt (S.isKick side 0) hφ) fun z hz _ =>
    (mul_right_comm ..).trans (congrArg (· * _) ((S.solved side).jolt z hz _).symm)

attribute [local simp] sum up_role_terms up_role_power up_role_factor up_role_zoom up_own_member
  up_other_member exact_sea exact_vertex sum_range_succ

/-! ### Single numbers -/

theorem norm_coulomb_sub_le :
    ‖(up_job_unit S.job : ℂ)⁻¹ * vertexOverlap (S.motion 0) (S.motion 1)
          (up_block_vertex (up_job_block S.job) 0) (up_block_vertex (up_job_block S.job) 1) -
        lanesValue (S.value (S.origin 0))‖ ≤
      ulps (S.radius (S.origin 0)) := by
  simpa [Node.words, Node.radii] using (S.word_spec roleCoulomb 0 0).1

/-- The overlap of the wakes of the kicks `s` and `t`, if there are any. -/
noncomputable def wakes (s t : ℕ) : ℂ :=
  ∑ c ∈ range (up_job_wakes S.job), S.meet 0 (up_wake (S.index 0) s c) (up_wake (S.index 1) t c)

/-- The part of the logarithm of the determinant of the kicks `s` and `t` that is a sum of
overlaps. -/
noncomputable def localLog (s t : ℕ) : ℂ :=
  S.meet 0 (up_field (S.index 0) s) (up_density (S.index 1) t) +
    S.meet 0 (up_density (S.index 0) s) (up_field (S.index 1) t) + S.wakes s t

theorem inDisc_link (hs : s < 3) : InDisc (S.link s) (S.scalar rolePhase 0 s) :=
  (S.inDisc_scalar rolePhase 0 s).congr (by simp [link])

theorem inDisc_localLog (hs : s < 2) (ht : t < 2) [has : S.Has (s + t)] :
    InDisc (S.localLog s t) (S.scalar roleLog ((s + t) % 2) s) := by
  have := has.eq
  --> this : up_job_has S.job ((s + t) % 2) = 1
  obtain ⟨side, kick⟩ : (s + t) % 2 / 2 = 0 ∧ (s + t + s) % 2 = t := by omega
  exact (S.inDisc_scalar roleLog _ s).congr (by simp [localLog, wakes, sum_range_add, side, kick])

/-- The overlap of two dressed holes. -/
theorem inDisc_holes (hs : s < 2) [has : S.Has 0] :
    InDisc (pairing (S.dressed 0 s) (S.dressed 1 (1 - s))) (S.scalar roleExchange s 0) := by
  have := has.eq
  --> this : up_job_has S.job (0 % 2) = 1
  refine (S.inDisc_scalar roleExchange s 0).congr ?_
  --> ⊢ S.sum 3 s 0 0 = pairing (S.dressed 0 s) (S.dressed 1 (1 - s))
  rw [pairing_comm, dressed, sum_pairing,
    sum_congr (s₁ := range 2) rfl fun z hz => by
      --> z : ℕ;  hz : z ∈ range 2
      --> ⊢ pairing (I ^ ((1 + 2 * (1 - s)) * z) • (transport (S.motion 1)) (S.h (S.index 1) z)) (S.dressed 0 s) = ?m.56 z
      rw [smul_pairing,
        S.pairing_probes (side := 0) (toFun_transport _ ((S.solved 1).probe z (mem_range.1 hz)))],
    show 1 + 2 * (1 - s) = 3 - 2 * s by omega]
  --> ⊢ S.sum 3 s 0 0 = ∑ z ∈ range 2, I ^ ((3 - 2 * s) * z) * ∑ z_1 ∈ range 2, I ^ ((1 + 2 * s) * z_1) * S.meet 0 (up_probe (S.index 0) z_1) (up_probe (S.index 1) z)
  simp [Nat.div_eq_of_lt hs, Nat.mod_eq_of_lt hs]
  ring

/-- The other dipole's kick, between the two dressed holes of a dipole. -/
theorem inDisc_first_direct (he : e < 4) [has : S.Has e] :
    InDisc (pairing (S.dressed (e / 2) 0)
        (mulOp (S.kick (e / 2) 0) (recoil (S.kick (1 - e / 2) (e % 2)) (S.dressed (e / 2) 1))))
      (S.scalar roleDirect e 0) := by
  have := has.eq
  --> this : up_job_has S.job (e % 2) = 1
  have A := S.solved (e / 2)
  --> A : IsModal S.J S.F (S.index (e / 2)) (S.h (S.index (e / 2))) (S.γ (S.index (e / 2)))
  have key (c : ℂ) := toFun_transport (S.motion (e / 2))
    ((Orbital.toFun_add ..).trans ((A.probe 0 two_pos).add
      ((Orbital.toFun_smul c _).trans ((A.probe 1 one_lt_two).const_smul c))))
  --> key : ∀ (c : ℂ), ((transport (S.motion (e / 2))) (S.h (S.index (e / 2)) 0 + c • S.h (S.index (e / 2)) 1)).toFun =ᵐ[volume] fun x => (S.F (up_probe (S.index (e / 2)) 0) + c • S.F (up_probe (S.index (e / 2)) 1)) ((AffineIsometryEquiv.symm (S.motion (e / 2))) x)
  rw [(S.dressed_eq _).1, (S.dressed_eq _).2, sub_eq_add_neg, ← neg_smul,
    pairing_eq_integral
      (key _) (toFun_kick (S.isKick _ 0) (toFun_jolt (S.isKick _ (e % 2)).conjugate (key _)))]
  --> ⊢ InDisc (∫ (x : Space), (S.F (up_probe (S.index (e / 2)) 0) + I • S.F (up_probe (S.index (e / 2)) 1)) ((AffineIsometryEquiv.symm (S.motion (e / 2))) x) * (S.kick (e / 2) 0 x * (((starRingEnd ℂ) (S.kick (1 - e / 2) (e % 2) x) - 1) * (S.F (up_probe (S.index (e / 2)) 0) + -I • S.F (up_probe (S.index (e / 2)) 1)) ((AffineIsometryEquiv.symm (S.motion (e / 2))) x)))) (S.scalar 4 e 0)
  refine .congr (by simpa [meet, overlap] using S.inDisc_scalar roleDirect e 0)
    (congrArg (integral _) (funext fun z => ?_))
  --> z : Space  ⊢ (long)
  simp only [A.exchange_hole, (S.solved (1 - e / 2)).unkick _ (e.mod_lt two_pos), kick,
    Pi.add_apply, Pi.smul_apply, smul_eq_mul]
  grind only [Complex.I_sq]

/-- What the ends of a dipole see of the modes that the other leaves out. -/
theorem norm_tail_sub_le (he : e < 4) [has : S.Has e] :
    ‖S.meet (e / 2) (up_point (S.index (e / 2)) (up_job_level S.job e useKept))
          (up_tail (S.index (1 - e / 2)) (e % 2) (up_job_level S.job e useKept)) -
        lanesValue (S.value (S.origin (4 * roleTail + e))) / 16‖ ≤
      ulps (S.radius (S.origin (4 * roleTail + e))) / 16 := by
  have := has.eq
  --> this : up_job_has S.job (e % 2) = 1
  simpa [Node.words, Node.radii] using (S.word_spec roleTail e 0).1

/-- The expectation of the other dipole's recoil in a kicked hole. -/
theorem norm_halo_sub_le (he : e < 4) (h : 0 < S.rank e useReply) :
    ‖-⟪S.kicked (e / 2), recoil (S.kick (1 - e / 2) (e % 2)) (S.kicked (e / 2))⟫ / 2 -
        lanesValue (S.value (S.origin (4 * roleHalo + e)))‖ ≤
      ulps (S.radius (S.origin (4 * roleHalo + e))) := by
  have both (z) (hz : z < 2) : Integrable (S.member (e / 2) (up_halo (S.index (e / 2)) z) *
      S.member (1 - e / 2) (up_near_unkick (S.index (1 - e / 2)) (e % 2))) := by
    have := (S.role_spec roleHalo e 0 0).1 z (mem_range.2 hz)
    --> this : S.HasTerm 6 e 0 0 z
    simp [HasTerm, up_sea_member] at this
    --> this : (4 * (up_halo (up_job_dipole S.job (e / 2)) z / 2) + up_halo (up_job_dipole S.job (e / 2)) z % 2) / 2 % 2 = 0 → max (4 * (up_halo (up_job_dipole S.job (e / 2)) z / 2) + up_halo (up_job_dipole S.job (e / 2)) z % 2) (4 * (up_near_unkick (up_job_dipole S.job (1 - e / 2)) (e % 2) / 2) + up_near_unkick (up_job_dipole S.job (1 - e / 2)) (e % 2) % 2) / 4 < up_profiles
    exact (memLp_motion _ (S.areTabulated.memLp _ (by grind))).integrable_mul
      (memLp_motion _ (S.areTabulated.memLp _ (by grind)))
  rw [kicked, (S.dressed_eq _).2, funext (kick.eq_1 S _ 0), mulOp_transport _ _ (S.weak _ 0).memLp]
  --> ⊢ ‖-⟪(transport (S.motion (e / 2))) ((mulOp (kickOf S.J (S.index (e / 2)) 0)) (S.h (S.index (e / 2)) 0 - I • S.h (S.index (e / 2)) 1)), … ((transport (S.motion (e / 2))) ((mulOp (kickOf S.J (S.index (e / 2)) 0)) (S.h (S.index (e / 2)) 0 - I • S.h (S.index (e / 2)) 1)))⟫ / 2 - …‖ ≤ …
  have density := (S.solved (e / 2)).halo
  --> density : let g := (mulOp (kickOf S.J (S.index (e / 2)) 0)) (S.h (S.index (e / 2)) 0 - I • S.h (S.index (e / 2)) 1); ∀ᵐ (x : Space), S.F (up_halo (S.index (e / 2)) 0) x - I * S.F (up_halo (S.index (e / 2)) 1) x = (starRingEnd ℂ) (g.toFun x) * g.toFun x
  generalize mulOp _ (_ - _) = g at density
  --> g : Orbital;  density : let g := g; …
  --> ⊢ ‖-⟪(transport (S.motion (e / 2))) g, … ((transport (S.motion (e / 2))) g)⟫ / 2 - …‖ ≤ …
  rw [← bar_bar (transport _ g), ← pairing_eq_inner, bar_bar, bar_transport,
    pairing_eq_integral (toFun_transport _ (toFun_bar g))
      (toFun_jolt (S.isKick _ _).conjugate (toFun_transport _ .rfl)),
    (integral_congr_ae _).trans (integral_sub (both 0 two_pos) ((both 1 one_lt_two).const_mul I))]
  --> ⊢ ‖-((∫ (a : Space), (S.member (e / 2) (up_halo (S.index (e / 2)) 0) * S.member (1 - e / 2) (up_near_unkick (S.index (1 - e / 2)) (e % 2))) a) - ∫ (a : Space), I * (S.member (e / 2) (up_halo (S.index (e / 2)) 1) * S.member (1 - e / 2) (up_near_unkick (S.index (1 - e / 2)) (e % 2))) a) / 2 - …‖ ≤ …
  · convert (S.word_spec roleHalo e 0).1 using 3 <;>
      simp [integral_const_mul, meet, overlap, member, Node.words, Node.radii]
    ring
  filter_upwards [ae_motion (S.motion (e / 2)).symm density] with x hx
  --> x : Space
  --> hx : S.F (up_halo (S.index (e / 2)) 0) ((AffineIsometryEquiv.symm (S.motion (e / 2))) x) - I * S.F (up_halo (S.index (e / 2)) 1) ((AffineIsometryEquiv.symm (S.motion (e / 2))) x) = (starRingEnd ℂ) (g.toFun ((AffineIsometryEquiv.symm (S.motion (e / 2))) x)) * g.toFun ((AffineIsometryEquiv.symm (S.motion (e / 2))) x)
  --> ⊢ (long)
  simp only [Pi.mul_apply, member, kick, (S.solved (1 - e / 2)).near_unkick _ (e.mod_lt two_pos)]
  rw [← mul_assoc I, ← sub_mul (S.F ..), hx]
  ring

/-! ### Vectors -/

/-- The overlaps of the source with a dipole's own modes. -/
theorem norm_feed_sub_le (he : e < 4) (h : 0 < S.rank e useReply)
    (hj : j < up_own_rank S.job e useFeed) :
    ‖pairing (S.hole (e / 2) 0 j) (recoil (S.kick (1 - e / 2) (e % 2)) (S.kicked (e / 2))) -
        lanesValue (S.words roleFeed e j) / 2‖ ≤
      ulps (S.radii roleFeed e j) / 2 ∧
    ‖lanesValue (S.words roleFeed e j)‖ < 32 := by
  obtain ⟨_, K⟩ := S.keeps (e / 2) 0 (up_mate e) (useFeed + e % 2)
  --> w✝ : Space → ℝ
  --> K : S.Keeps (e / 2) 0 (S.rank (up_mate e) (8 + e % 2)) w✝ (up_job_tail S.job (up_mate e) (8 + e % 2))
  have hv := (S.isKick (1 - e / 2) (e % 2)).conjugate
  --> hv : IsKick fun x => (starRingEnd ℂ) (S.kick (1 - e / 2) (e % 2) x)
  rw [← jolt_pairing hv, ← pairing_mulOp _ _ K.memLp,
    S.pairing_dressed (e / 2)
      (up_mixed (S.index (e / 2)) 0 j) (fun _ => up_near_unkick (S.index (1 - e / 2)) (e % 2))
      (toFun_kick K.toIsKick (toFun_jolt hv (K.toFun_hole (mem_range.2 hj)))) fun z hz x => ?_]
  --> ⊢ ‖∑ z ∈ range 2, I ^ ((1 + 2 * 1) * z) * S.meet (e / 2) (up_mixed (S.index (e / 2)) 0 j z) (up_near_unkick (S.index (1 - e / 2)) (e % 2)) - lanesValue (S.words 7 e j) / 2‖ ≤ ulps (S.radii 7 e j) / 2 ∧ ‖lanesValue (S.words 7 e j)‖ < 32
  · simpa using S.word_spec roleFeed e j
  --> z : ℕ;  hz : z < 2;  x : Space
  --> ⊢ S.kick (e / 2) 0 x * (((starRingEnd ℂ) (S.kick (1 - e / 2) (e % 2) x) - 1) * S.member (e / 2) (up_hole (S.index (e / 2)) 0 j) x) * S.member (e / 2) (up_probe (S.index (e / 2)) z) x = S.member (e / 2) (up_mixed (S.index (e / 2)) 0 j z) x * S.member (1 - e / 2) (up_near_unkick (S.index (1 - e / 2)) (e % 2)) x
  simp only [member, kick, (K.hasOwnMode (mem_range.2 hj)).mixed z hz,
    (S.solved (1 - e / 2)).near_unkick _ (e.mod_lt two_pos)]
  ring

/-- The overlaps of a dressed hole with the holes of the other dipole's modes. -/
theorem norm_hole_sub_le (he : e < 4) (hs : s < 2) (j)
    (hj : j < up_role_columns S.job (roleHole + s) e) :
    ‖pairing (S.hole (1 - e / 2) (e % 2) j) (S.dressed (e / 2) s) -
        lanesValue (S.words (roleHole + s) e j)‖ ≤
      ulps (S.radii (roleHole + s) e j) := by
  obtain ⟨_, K, -⟩ := S.exists_keeps e useKept
  --> w✝ : Space → ℝ;  K : S.Keeps (1 - e / 2) (e % 2) (S.rank e 0) w✝ (up_job_tail S.job e 0)
  have := (S.word_spec (roleHole + s) e j (by grind [up_role_rows])).1
  --> this : ‖S.sum (8 + s) e 0 j - lanesValue (S.words (8 + s) e j) / ↑(up_role_zoom S.job (8 + s))‖ ≤ ulps (S.radii (8 + s) e j) / ↑(up_role_zoom S.job (8 + s))
  rw [S.pairing_probes (K.toFun_hole (by interval_cases s <;> grind [up_role_columns]))]
  --> ⊢ ‖∑ z ∈ range 2, I ^ ((1 + 2 * s) * z) * S.meet (e / 2) (up_probe (S.index (e / 2)) z) (up_hole (S.index (1 - e / 2)) (e % 2) j) - lanesValue (S.words (8 + s) e j)‖ ≤ ulps (S.radii (8 + s) e j)
  interval_cases s <;> simpa using this

/-- A row of words, one for each mode, is near the values that the exact modes would give. -/
theorem near_words {y : ℕ → ℂ} {τ σ} {c : ℝ} (K : S.Keeps (1 - e / 2) (e % 2) n τ σ) (he : e < 4)
    (hy : ∀ j ∈ range n, ∃ z, ‖y j - z‖ ≤ S.miss (1 - e / 2) (e % 2) j * c ∧ S.sum role e 0 j = z)
    (hc : c ≤ 10 := by norm_num)
    (h : role < 14 ∧ up_role_rows S.job role e = 1 ∧
        up_role_columns S.job role e = n ∧ up_role_zoom S.job role = k := by
      simp [up_role_rows, up_role_columns]) :
    (Column.mk k (S.words role e)).Near n y (S.panel role e).drift := by
  refine ⟨le_of_eq_of_le ?_ (S.holds_panel (y := fun _ => y) ⟨by omega, he, h.2.1, h.2.2.1⟩
    ((((K.miss.const_mul 10).fst _).swap.norm_le ?_).trans (by simp [up_role_slack, h.1]))).2.le⟩
  --> ⊢ √(∑ i ∈ range n, ‖y i - ….get i‖ ^ 2) = √(∑ i ∈ range 1 ×ˢ range n, ‖(fun x => y) i.1 i.2 - lanesValue ((S.panel role e).word i.1 i.2) / ↑(S.panel role e).zoom‖ ^ 2)
  · simp only [sum_product, sum_range_one, Node.panel, Node.offset, Column.get, h, zero_mul,
      zero_add]
  --> ⊢ ∀ i ∈ range 1 ×ˢ range n, ‖y i.2 - S.sum role e i.1 i.2‖ ≤ 10 * particleMiss (S.sea (1 - e / 2) (e % 2)) (S.kick (1 - e / 2) (e % 2)) (S.hole (1 - e / 2) (e % 2)) (up_value (S.index (1 - e / 2)) (e % 2)) (i.2, i.1).1
  rintro ⟨i, j⟩ mem
  --> i j : ℕ;  mem : (i, j) ∈ range 1 ×ˢ range n
  --> ⊢ ‖y (i, j).2 - S.sum role e (i, j).1 (i, j).2‖ ≤ 10 * particleMiss (S.sea (1 - e / 2) (e % 2)) (S.kick (1 - e / 2) (e % 2)) (S.hole (1 - e / 2) (e % 2)) … ((i, j).2, (i, j).1).1
  obtain ⟨_, le, rfl⟩ := hy j (mem_product.1 mem).2
  --> le : ‖y j - S.sum role e 0 j‖ ≤ S.miss (1 - e / 2) (e % 2) j * c
  obtain rfl : i = 0 := by simpa using (mem_product.1 mem).1
  --> ⊢ ‖y (0, j).2 - S.sum role e (0, j).1 (0, j).2‖ ≤ 10 * particleMiss (S.sea (1 - e / 2) (e % 2)) (S.kick (1 - e / 2) (e % 2)) (S.hole (1 - e / 2) (e % 2)) … ((0, j).2, (0, j).1).1
  exact le.trans ((mul_comm ..).trans_le (mul_le_mul_of_nonneg_right hc (norm_nonneg _)))

/-- The overlaps of the source with the other dipole's particles. -/
theorem near_recoil (he : e < 4) [S.Has e] :
    (Column.mk (2 * up_job_zoom S.job) (S.words roleRecoil e)).Near (S.rank e useReply)
      (fun j => pairing (S.mode (1 - e / 2) (e % 2) j)
        (recoil (S.kick (1 - e / 2) (e % 2)) (S.kicked (e / 2)))) (S.panel roleRecoil e).drift := by
  obtain ⟨_, K, -⟩ := S.exists_keeps e useReply
  --> w✝ : Space → ℝ;  K : S.Keeps (1 - e / 2) (e % 2) (S.rank e 1) w✝ (up_job_tail S.job e 1)
  refine S.near_words K he fun j hj => ⟨_,
    K.norm_pairing_recoil_sub_le hj (S.isKick _ 0) (S.hole_dressed e 1) (S.norm_dressed_le _ 1), ?_⟩
  --> j : ℕ;  hj : j ∈ range (S.rank e 1)
  --> ⊢ S.sum 10 e 0 j = pairing ((jolt (S.kick (e / 2) 0)) (… (modeParticle (S.kick (1 - e / 2) (e % 2)) (S.hole (1 - e / 2) (e % 2)) (up_value (S.index (1 - e / 2)) (e % 2)) j))) (S.dressed (e / 2) 1) + ↑(1 / up_value (S.index (1 - e / 2)) (e % 2) j - up_value (S.index (1 - e / 2)) (e % 2) j) * pairing (S.hole (1 - e / 2) (e % 2) j) (S.dressed (e / 2) 1)
  rw [S.pairing_jolts (K.toFun_recoil hj), S.pairing_probes (K.toFun_hole hj)]
  --> ⊢ S.sum 10 e 0 j = ∑ z ∈ range 2, I ^ ((1 + 2 * 1) * z) * S.meet (e / 2) (up_jolt (S.index (e / 2)) z) (up_recoil (S.index (1 - e / 2)) (e % 2) j) + … * ∑ z ∈ range 2, I ^ ((1 + 2 * 1) * z) * S.meet (e / 2) (up_probe (S.index (e / 2)) z) (up_hole (S.index (1 - e / 2)) (e % 2) j)
  simp [up_shift, up_mode_shift, up_value]
  ring

/-- The overlaps of a kicked hole with the other dipole's particles. -/
theorem near_jolt (he : e < 4) [S.Has e] :
    (Column.mk (2 * up_job_zoom S.job) (S.words roleJolt e)).Near (S.rank e useReply)
      (fun j => pairing (S.mode (1 - e / 2) (e % 2) j) (S.kicked (e / 2)))
      (S.panel roleJolt e).drift := by
  obtain ⟨_, K, -⟩ := S.exists_keeps e useReply
  --> w✝ : Space → ℝ;  K : S.Keeps (1 - e / 2) (e % 2) (S.rank e 1) w✝ (up_job_tail S.job e 1)
  refine S.near_words K he fun j hj =>
    ⟨_, norm_pairing_kick_sub_le (S.isKick _ 0) (S.hole_dressed e 1) (S.norm_dressed_le _ 1), ?_⟩
  --> j : ℕ;  hj : j ∈ range (S.rank e 1)
  --> ⊢ S.sum 11 e 0 j = pairing ((jolt (S.kick (e / 2) 0)) (modeParticle (S.kick (1 - e / 2) (e % 2)) (S.hole (1 - e / 2) (e % 2)) (up_value (S.index (1 - e / 2)) (e % 2)) j)) (S.dressed (e / 2) 1)
  rw [S.pairing_jolts (K.toFun_guess hj)]
  --> ⊢ S.sum 11 e 0 j = ∑ z ∈ range 2, I ^ ((1 + 2 * 1) * z) * S.meet (e / 2) (up_jolt (S.index (e / 2)) z) (up_particle (S.index (1 - e / 2)) (e % 2) j)
  simp

/-- The overlaps with the particle of Born's approximation. -/
theorem near_born (he : e = 0 ∨ e = 2) (h : s + t = 1) [S.Has 0] :
    (Column.mk (up_job_zoom S.job) (S.words (roleBorn + s) e)).Near (S.rank e useBorn)
      (fun j => pairing (if e = 0 then S.extra 1 j else S.mode 0 0 j)
        (born (S.sea 0 0) (S.kick (e / 2) 0) (S.dressed (1 - e / 2) t)))
      (S.panel (roleBorn + s) e).drift := by
  obtain ⟨_, K, -⟩ := S.exists_keeps e useBorn
  --> w✝ : Space → ℝ;  K : S.Keeps (1 - e / 2) (e % 2) (S.rank e 2) w✝ (up_job_tail S.job e 2)
  have hs : s = 0 ∧ t = 1 ∨ s = 1 ∧ t = 0 := by omega
  have hu := (S.isKick (e / 2) 0).conjugate
  --> hu : IsKick fun x => (starRingEnd ℂ) (S.kick (e / 2) 0 x)
  refine S.near_words K (by omega) (fun j hj => ?_) le_rfl
    (by rcases hs with h | h <;> simp [up_role_rows, up_role_columns, h])
  --> j : ℕ;  hj : j ∈ range (S.rank e 2)
  --> ⊢ ∃ z, ‖… - z‖ ≤ S.miss (1 - e / 2) (e % 2) j * 10 ∧ S.sum (12 + s) e 0 j = z
  generalize hφ : ite (e = 0) (S.extra 1 j) _ = φ
  --> φ : Orbital;  hφ : (if e = 0 then S.extra 1 j else S.mode 0 0 j) = φ
  --> ⊢ ∃ z, ‖pairing φ … - z‖ ≤ S.miss (1 - e / 2) (e % 2) j * 10 ∧ S.sum (12 + s) e 0 j = z
  obtain ⟨ψ, m, zero, le, eq, mixed⟩ : ∃ ψ m, fermiProj (S.sea 0 0) φ = 0 ∧
      ‖φ - ψ‖ ≤ 4 * S.miss (1 - e / 2) (e % 2) j ∧ ψ.toFun =ᵐ[volume] S.member (1 - e / 2) m ∧
      ∀ z < 2, ∀ x, S.F (up_mixed (S.index (1 - e / 2)) (2 - e / 2) j z) x =
        S.F m x * S.F (up_probe (S.index (1 - e / 2)) z) x := by
    rcases he with rfl | rfl <;> simp only [← hφ, Nat.reduceDiv, Nat.reduceSub, Nat.reduceMod,
        two_ne_zero, ↓reduceIte] at K ⊢ <;>
      have M := (K.hasOwnMode hj).mixed
    --> K : S.Keeps 1 0 (S.rank 0 2) w✝ (up_job_tail S.job 0 2)
    --> hu : IsKick fun x => (starRingEnd ℂ) (S.kick (0 / 2) 0 x);  hj : j ∈ range (S.rank 0 2)
    --> hφ : (if 0 = 0 then S.extra 1 j else S.mode 0 0 j) = φ
    --> M : ∀ z < 2, ∀ (x : Space), S.F (up_mixed (S.index 1) 0 j z) x = kickOf S.J (S.index 1) 0 x * S.F (up_hole (S.index 1) 0 j) x * S.F (up_probe (S.index 1) z) x ∧ S.F (up_mixed (S.index 1) 1 j z) x = S.F (up_particle (S.index 1) 0 j) x * S.F (up_probe (S.index 1) z) x ∧ S.F (up_mixed (S.index 1) 2 j z) x = S.F (up_surplus (S.index 1) j) x * S.F (up_probe (S.index 1) z) x
    --> ⊢ ∃ ψ m, (fermiProj ↑(S.sea 0 0)) (S.extra 1 j) = 0 ∧ ‖S.extra 1 j - ψ‖ ≤ 4 * S.miss 1 0 j ∧ ψ.toFun =ᵐ[volume] S.member 1 m ∧ ∀ z < 2, ∀ (x : Space), S.F (up_mixed (S.index 1) 2 j z) x = S.F m x * S.F (up_probe (S.index 1) z) x
    · exact ⟨_, _, S.sea_eq 0 0 0 ▸ fermiProj_born, K.norm_born_sub_le hj, K.toFun_surplus hj,
        (M · · · |>.2.2)⟩
    --> K : S.Keeps 0 0 (S.rank 2 2) w✝ (up_job_tail S.job 2 2)
    --> hu : IsKick fun x => (starRingEnd ℂ) (S.kick (2 / 2) 0 x);  hj : j ∈ range (S.rank 2 2)
    --> hφ : (if 2 = 0 then S.extra 1 j else S.mode 0 0 j) = φ
    --> M : ∀ z < 2, ∀ (x : Space), S.F (up_mixed (S.index 0) 0 j z) x = kickOf S.J (S.index 0) 0 x * S.F (up_hole (S.index 0) 0 j) x * S.F (up_probe (S.index 0) z) x ∧ S.F (up_mixed (S.index 0) 1 j z) x = S.F (up_particle (S.index 0) 0 j) x * S.F (up_probe (S.index 0) z) x ∧ S.F (up_mixed (S.index 0) 2 j z) x = S.F (up_surplus (S.index 0) j) x * S.F (up_probe (S.index 0) z) x
    --> ⊢ ∃ ψ m, (fermiProj ↑(S.sea 0 0)) (S.mode 0 0 j) = 0 ∧ ‖S.mode 0 0 j - ψ‖ ≤ 4 * S.miss 0 0 j ∧ ψ.toFun =ᵐ[volume] S.member 0 m ∧ ∀ z < 2, ∀ (x : Space), S.F (up_mixed (S.index 0) 1 j z) x = S.F m x * S.F (up_probe (S.index 0) z) x
    · exact ⟨_, _, fermiProj_amplitude, le_mul_of_one_le_left (norm_nonneg _) (by simp),
        K.toFun_guess hj, (M · · · |>.2.1)⟩
  refine ⟨-pairing ψ (recoil (S.kick (e / 2) 0) (S.dressed (1 - e / 2) t)), ?_, ?_⟩
  --> ⊢ ‖… - -pairing ψ ((recoil (S.kick (e / 2) 0)) (S.dressed (1 - e / 2) t))‖ ≤ S.miss (1 - e / 2) (e % 2) j * 10
  · rw [pairing_born zero, neg_sub_neg, norm_sub_rev, ← sub_pairing]
    --> ⊢ ‖pairing (φ - ψ) ((recoil (S.kick (e / 2) 0)) (S.dressed (1 - e / 2) t))‖ ≤ S.miss (1 - e / 2) (e % 2) j * 10
    exact (norm_pairing_le le (norm_jolt_le hu (S.norm_dressed_le _ t))).trans_eq (by ring)
  --> ⊢ S.sum (12 + s) e 0 j = -pairing ψ ((recoil (S.kick (e / 2) 0)) (S.dressed (1 - e / 2) t))
  rw [← jolt_pairing hu, S.pairing_dressed (e / 2) (fun _ => up_near_unkick (S.index (e / 2)) 0)
    (up_mixed (S.index (1 - e / 2)) (2 - e / 2) j) (toFun_jolt hu eq) fun z hz x => by
      --> z : ℕ;  hz : z < 2;  x : Space
      --> ⊢ ((starRingEnd ℂ) (S.kick (e / 2) 0 x) - 1) * S.member (1 - e / 2) m x * S.member (1 - e / 2) (up_probe (S.index (1 - e / 2)) z) x = S.member (e / 2) (up_near_unkick (S.index (e / 2)) 0) x * S.member (1 - e / 2) (up_mixed (S.index (1 - e / 2)) (2 - e / 2) j z) x
      simp only [member, kick, mixed z hz, (S.solved (e / 2)).near_unkick 0 two_pos, mul_assoc]]
  --> ⊢ S.sum (12 + s) e 0 j = -∑ z ∈ range 2, I ^ ((1 + 2 * t) * z) * S.meet (e / 2) (up_near_unkick (S.index (e / 2)) 0) (up_mixed (S.index (1 - e / 2)) (2 - e / 2) j z)
  rcases hs with h | h <;> simp [h, add_comm]

/-! ### Matrices -/

/-- The matrix of overlaps between the particles of the two dipoles. -/
theorem holds_modes (hs : s < 2) (ht : t < 2) (same : S.sea 1 t = S.sea 0 s) :
    (S.panel (roleParticles + s) t).Holds (S.rank (2 + s) (useParticles + t))
      (S.rank t (useParticles + s)) fun i j => pairing (S.mode 0 s i) (S.mode 1 t j) := by
  obtain ⟨⟨_, A⟩, _, B⟩ :=
    And.intro (S.keeps 0 s (2 + s) (useParticles + t)) (S.keeps 1 t t (useParticles + s))
  --> w✝¹ : Space → ℝ;  A : S.Keeps 0 s (S.rank (2 + s) (3 + t)) w✝¹ (up_job_tail S.job (2 + s) (3 + t))
  --> w✝ : Space → ℝ;  B : S.Keeps 1 t (S.rank t (3 + s)) w✝ (up_job_tail S.job t (3 + s))
  have E := And.intro (Nat.div_eq_of_lt ht) (Nat.mod_eq_of_lt ht)
  --> E : t / 2 = 0 ∧ t % 2 = t
  refine S.holds_panel ⟨by omega, by omega, ?_⟩
    ((A.miss.grid B.miss (x := up_amplitude (S.index 1) t)
      (y := up_amplitude (S.index 0) s + up_leakage (S.index 0) s + up_lift_size (S.index 0) s)
      fun i hi j hj => ?_).trans ?_)
  rotate_left
  --> i : ℕ;  hi : i ∈ range (S.rank (2 + s) (3 + t));  j : ℕ;  hj : j ∈ range (S.rank t (3 + s))
  --> ⊢ ‖pairing (S.mode 0 s (i, j).1) (S.mode 1 t (i, j).2) - S.sum (14 + s) t (i, j).1 (i, j).2‖ ≤ up_amplitude (S.index 1) t * particleMiss (S.sea 0 s) (S.kick 0 s) (S.hole 0 s) (up_value (S.index 0) s) i + (up_amplitude (S.index 0) s + up_leakage (S.index 0) s + up_lift_size (S.index 0) s) * particleMiss (S.sea 1 t) (S.kick 1 t) (S.hole 1 t) (up_value (S.index 1) t) j
  · obtain ⟨p, hp, small, lifted⟩ := (A.hasMode hi).lifted
    --> p : Orbital;  hp : (fermiProj ↑(seasOf (S.index 0) s)) p = p
    --> small : ‖p‖ ≤ up_lift_size (S.index 0) s
    --> lifted : (modeParticle (kickOf S.J (S.index 0) s) (S.γ (S.index 0) s) (up_value (S.index 0) s) i + p).toFun =ᵐ[volume] S.F (up_lifted (S.index 0) s i)
    have := S.pairing_eq_meet (side := 0) (toFun_transport _ lifted) (B.toFun_guess hj)
    --> this : pairing ((transport (S.motion 0)) (modeParticle (kickOf S.J (S.index 0) s) (S.γ (S.index 0) s) (up_value (S.index 0) s) i + p)) (S.guess 1 t j) = S.meet 0 (up_lifted (S.index 0) s i) (up_particle (S.index 1) t j)
    rw [(transport _).map_add, ← A.guess_eq] at this
    --> this : pairing (S.guess 0 s i + (transport (S.motion 0)) p) (S.guess 1 t j) = …
    refine le_of_eq_of_le (congrArg _ ?_) (norm_pairing_sub_pairing_le
      (congrArg norm (add_sub_add_right_eq_sub _ _ (transport (S.motion 0) p))).le
      (B.norm_particle_le hj (S.gentle 1 t)).1
      (norm_add_le_of_le
        (A.norm_particle_le hi (S.gentle 0 s)).2 ((norm_transport ..).trans_le small)) le_rfl)
    --> ⊢ … = pairing (particle (S.sea 0 s) (S.kick 0 s) (S.hole 0 s) i + (transport (S.motion 0)) p) (particle (S.sea 1 t) (S.kick 1 t) (S.hole 1 t) j) - pairing (modeParticle (S.kick 0 s) (S.hole 0 s) (up_value (S.index 0) s) i + (transport (S.motion 0)) p) (modeParticle (S.kick 1 t) (S.hole 1 t) (up_value (S.index 1) t) j)
    rw [this, add_pairing, show pairing (transport _ p) (S.mode 1 t j) = 0 from
      pairing_hole_amplitude (by rw [fermiProj_transport, same, hp])]
    --> ⊢ … = pairing (particle (S.sea 0 s) (S.kick 0 s) (S.hole 0 s) i) … + 0 - S.meet 0 (up_lifted (S.index 0) s i) (up_particle (S.index 1) t j)
    interval_cases s <;> simp [E]
  --> ⊢ √↑(#(range (S.rank t (3 + s)))) * (|up_amplitude (S.index 1) t| * up_leakage (S.index 0) s) + √↑(#(range (S.rank (2 + s) (3 + t)))) * (|up_amplitude (S.index 0) s + up_leakage (S.index 0) s + up_lift_size (S.index 0) s| * up_leakage (S.index 1) t) ≤ up_role_slack S.job (14 + s) t
  all_goals interval_cases s <;> simp [up_role_slack, up_role_rows, up_role_columns, E, ht]

/-- The matrix of overlaps between the holes of the two dipoles. -/
theorem holds_holes (hs : s < 2) (ht : t < 2) :
    (S.panel (roleHoles + s) t).Holds (S.rank (2 + s) (useHoles + t))
      (S.rank t (useHoles + s)) fun i j => pairing (S.hole 0 s i) (S.hole 1 t j) := by
  obtain ⟨⟨_, A⟩, _, B⟩ :=
    And.intro (S.keeps 0 s (2 + s) (useHoles + t)) (S.keeps 1 t t (useHoles + s))
  --> w✝¹ : Space → ℝ;  A : S.Keeps 0 s (S.rank (2 + s) (5 + t)) w✝¹ (up_job_tail S.job (2 + s) (5 + t))
  --> w✝ : Space → ℝ;  B : S.Keeps 1 t (S.rank t (5 + s)) w✝ (up_job_tail S.job t (5 + s))
  refine S.holds_panel ⟨by omega, by omega, ?_⟩ ((rssLe_const (a := 0) ?_).norm_le fun p hp => ?_)
  rotate_right
  --> p : ℕ × ℕ;  hp : p ∈ range (S.rank (2 + s) (5 + t)) ×ˢ range (S.rank t (5 + s))
  --> ⊢ ‖pairing (S.hole 0 s p.1) (S.hole 1 t p.2) - S.sum (16 + s) t p.1 p.2‖ ≤ 0
  rw [S.pairing_eq_meet (A.toFun_hole (mem_product.1 hp).1) (B.toFun_hole (mem_product.1 hp).2)]
  --> ⊢ ‖S.meet 0 (up_hole (S.index 0) s p.1) (up_hole (S.index 1) t p.2) - S.sum (16 + s) t p.1 p.2‖ ≤ 0
  all_goals interval_cases s <;> simp [up_role_slack, up_role_rows, up_role_columns,
    Nat.div_eq_of_lt ht, Nat.mod_eq_of_lt ht, ht]

/-- The matrix of overlaps between the surpluses of the two dipoles. -/
theorem holds_extra [S.Has 0] :
    (S.matrix 0 4 0 1).Holds (S.rank 2 useSurpluses) (S.rank 0 useSurpluses)
      fun i j => pairing (S.extra 0 i) (S.extra 1 j) := by
  obtain ⟨⟨_, A⟩, _, B⟩ := And.intro (S.keeps 0 0 2 useSurpluses) (S.keeps 1 0 0 useSurpluses)
  --> w✝¹ : Space → ℝ;  A : S.Keeps 0 0 (S.rank 2 7) w✝¹ (up_job_tail S.job 2 7);  w✝ : Space → ℝ
  --> B : S.Keeps 1 0 (S.rank 0 7) w✝ (up_job_tail S.job 0 7)
  refine (S.holds_turned (role := 18) (e := 0) (S.holds_panel
    (by simp [up_role_rows, up_role_columns])
    ((A.miss.grid B.miss (x := 4 * up_amplitude (S.index 1) 0)
      (y := 8 * (up_amplitude (S.index 0) 0 + up_leakage (S.index 0) 0)) fun i hi j hj => ?_).trans
      (by simp [up_role_slack, up_role_rows, up_role_columns])))).1
  --> i : ℕ;  hi : i ∈ range (S.rank 2 7);  j : ℕ;  hj : j ∈ range (S.rank 0 7)
  --> ⊢ ‖pairing (S.extra 0 (i, j).1) (S.extra 1 (i, j).2) - S.sum 18 0 (i, j).1 (i, j).2‖ ≤ 4 * up_amplitude (S.index 1) 0 * particleMiss (S.sea 0 0) (S.kick 0 0) (S.hole 0 0) (up_value (S.index 0) 0) i + 8 * (up_amplitude (S.index 0) 0 + up_leakage (S.index 0) 0) * particleMiss (S.sea 1 0) (S.kick 1 0) (S.hole 1 0) (up_value (S.index 1) 0) j
  refine le_of_eq_of_le ?_ ((norm_pairing_sub_pairing_le
    ((recoil _).map_sub .. ▸ norm_jolt_le A.conjugate (le_refl (S.miss 0 0 i)))
    ((born (S.sea 1 0) _).le_of_opNorm_le_of_le
      (opNorm_born_le B.toIsKick fun z => norm_sub_le_of_le (B.norm_eq z).le norm_one.le)
      (B.norm_particle_le hj (S.gentle 1 0)).1)
    (norm_jolt_le A.conjugate (A.norm_particle_le hi (S.gentle 0 0)).2)
    (B.norm_born_sub_le hj)).trans_eq (by ring))
  --> ⊢ … = ‖pairing ((recoil (S.kick 0 0)) (particle (S.sea 0 0) (S.kick 0 0) (S.hole 0 0) i)) ((born (S.sea 1 0) (S.kick 1 0)) (particle (S.sea 1 0) (S.kick 1 0) (S.hole 1 0) j)) - pairing ((jolt fun x => (starRingEnd ℂ) (S.kick 0 0 x)) (modeParticle (S.kick 0 0) (S.hole 0 0) (up_value (S.index 0) 0) i)) (modeSurplus (S.kick 1 0) (S.hole 1 0) (up_value (S.index 1) 0) j)‖
  rw [pairing_comm, extra.eq_1 S 0, ← S.sea_eq 0 0 0, pairing_born fermiProj_born, pairing_comm,
    ← norm_neg, S.pairing_eq_meet (A.toFun_recoil hi) (B.toFun_surplus hj)]
  --> ⊢ ‖-(-pairing ((recoil (S.kick 0 0)) (S.mode 0 0 (i, j).1)) ((born (S.sea 1 0) (S.kick 1 0)) (S.mode 1 0 (i, j).2)) - S.sum 18 0 (i, j).1 (i, j).2)‖ = ‖pairing ((recoil (S.kick 0 0)) (particle (S.sea 1 0) (S.kick 0 0) (S.hole 0 0) i)) … - S.meet 0 (up_recoil (S.index 0) 0 i) (up_surplus (S.index (1 - 0)) j)‖
  simp [neg_add_eq_sub, mode, S.sea_eq 0 0 0]

/-- The particles' matrix, as an entry sees it. -/
theorem holds_matrix_modes (he : e < 4) [S.Has e] :
    (S.matrix e 0 (e / 2) (1 - e / 2)).Holds
      (up_own_rank S.job e useParticles) (S.rank e useParticles)
      fun i j => pairing (S.mode (e / 2) 0 i) (S.mode (1 - e / 2) (e % 2) j) := by
  have := S.holds_turned (S.holds_modes (by omega) (by omega) (S.sea_eq e (e / 3) (e % 2 - e / 2)))
  --> this : ((S.turned (14 + e / 3) (e % 2 - e / 2) 0 1).Holds (S.rank (2 + e / 3) (3 + (e % 2 - e / 2))) (S.rank (e % 2 - e / 2) (3 + e / 3)) fun i j => pairing (S.mode 0 (e / 3) i) (S.mode 1 (e % 2 - e / 2) j)) ∧ (S.turned (14 + e / 3) (e % 2 - e / 2) 1 0).Holds (S.rank (e % 2 - e / 2) (3 + e / 3)) (S.rank (2 + e / 3) (3 + (e % 2 - e / 2))) fun j i => pairing (S.mode 1 (e % 2 - e / 2) j) (S.mode 0 (e / 3) i)
  interval_cases e
  --> he : 0 < 4
  --> this : ((S.turned (14 + 0 / 3) (0 % 2 - 0 / 2) 0 1).Holds (S.rank (2 + 0 / 3) (3 + (0 % 2 - 0 / 2))) (S.rank (0 % 2 - 0 / 2) (3 + 0 / 3)) fun i j => pairing (S.mode 0 (0 / 3) i) (S.mode 1 (0 % 2 - 0 / 2) j)) ∧ (S.turned (14 + 0 / 3) (0 % 2 - 0 / 2) 1 0).Holds (S.rank (0 % 2 - 0 / 2) (3 + 0 / 3)) (S.rank (2 + 0 / 3) (3 + (0 % 2 - 0 / 2))) fun j i => pairing (S.mode 1 (0 % 2 - 0 / 2) j) (S.mode 0 (0 / 3) i)
  --> ⊢ (S.matrix 0 0 (0 / 2) (1 - 0 / 2)).Holds (up_own_rank S.job 0 3) (S.rank 0 3) fun i j => pairing (S.mode (0 / 2) 0 i) (S.mode (1 - 0 / 2) (0 % 2) j)
  exacts [this.1, this.1, this.2, this.2]

/-- The holes' matrix, as an entry sees it. -/
theorem holds_matrix_holes (he : e < 4) :
    let (a, b) := (S.hole (e / 2) 0, S.hole (1 - e / 2) (e % 2))
    ((S.matrix e 2 (e / 2) (1 - e / 2)).Holds (up_own_rank S.job e useHoles) (S.rank e useHoles)
      fun i j => pairing (a i) (b j)) ∧
    (S.matrix e 2 (1 - e / 2) (e / 2)).Holds (S.rank e useHoles) (up_own_rank S.job e useHoles)
      fun j i => pairing (b j) (a i) := by
  have := S.holds_turned (S.holds_holes (s := e / 3) (t := e % 2 - e / 2) (by omega) (by omega))
  --> this : ((S.turned (16 + e / 3) (e % 2 - e / 2) 0 1).Holds (S.rank (2 + e / 3) (5 + (e % 2 - e / 2))) (S.rank (e % 2 - e / 2) (5 + e / 3)) fun i j => pairing (S.hole 0 (e / 3) i) (S.hole 1 (e % 2 - e / 2) j)) ∧ (S.turned (16 + e / 3) (e % 2 - e / 2) 1 0).Holds (S.rank (e % 2 - e / 2) (5 + e / 3)) (S.rank (2 + e / 3) (5 + (e % 2 - e / 2))) fun j i => pairing (S.hole 1 (e % 2 - e / 2) j) (S.hole 0 (e / 3) i)
  interval_cases e
  --> he : 0 < 4
  --> this : ((S.turned (16 + 0 / 3) (0 % 2 - 0 / 2) 0 1).Holds (S.rank (2 + 0 / 3) (5 + (0 % 2 - 0 / 2))) (S.rank (0 % 2 - 0 / 2) (5 + 0 / 3)) fun i j => pairing (S.hole 0 (0 / 3) i) (S.hole 1 (0 % 2 - 0 / 2) j)) ∧ (S.turned (16 + 0 / 3) (0 % 2 - 0 / 2) 1 0).Holds (S.rank (0 % 2 - 0 / 2) (5 + 0 / 3)) (S.rank (2 + 0 / 3) (5 + (0 % 2 - 0 / 2))) fun j i => pairing (S.hole 1 (0 % 2 - 0 / 2) j) (S.hole 0 (0 / 3) i)
  --> ⊢ match (S.hole (0 / 2) 0, S.hole (1 - 0 / 2) (0 % 2)) with | (a, b) => ((S.matrix 0 2 (0 / 2) (1 - 0 / 2)).Holds (up_own_rank S.job 0 5) (S.rank 0 5) fun i j => pairing (a i) (b j)) ∧ (S.matrix 0 2 (1 - 0 / 2) (0 / 2)).Holds (S.rank 0 5) (up_own_rank S.job 0 5) fun j i => pairing (b j) (a i)
  exacts [this, this, this.symm, this.symm]

end Scene

end Jellium.TwoSided

end Jellium.Upper.TwoSided.Meaning

section Jellium.Upper.TwoSided.Quadratic

/-!
# The trace of a square

Let `K` be a finite block of an operator `X`, between two orthonormal families, and `R = X - K`.
Then `tr X² = tr K² + 2 tr (R K) + tr R²`. The middle term sees only what lies outside the block of
`K` between the same families in the opposite order. So the error is of second order in what the
families miss, and Pythagoras's theorem measures both factors.

That estimate is `norm_trace_sq_sub_le`, and `Panel.inDisc_quadratic` carries it out in fixed point.
-/

open Finset Jellium.Kick Numerics Jellium.Math
open scoped Shortcuts ComplexConjugate ComplexInnerProductSpace

namespace Jellium.TwoSided

variable {H ι : Type*} [NormedAddCommGroup H] [InnerProductSpace ℂ H] {X K K' : H →L[ℂ] H}
  {s : Finset ι} {a b : ι → H} {c : ι → ℂ} {k m n d L : ℕ} {x y z : ℝ}

/-- The operator with the entries `c`, between the vectors `a` and `b`. -/
noncomputable abbrev ofEntries (s : Finset ι) (a b : ι → H) (c : ι → ℂ) : H →L[ℂ] H :=
  dyads s (fun p => c p • a p) b

/-- The operators `|a p⟩⟨b p|` are orthonormal. -/
def AreEntries (s : Finset ι) (a b : ι → H) : Prop :=
  ∀ c, ∀ p ∈ s, ⟪a p, ofEntries s a b c (b p)⟫ = c p

theorem areEntries {a b : ℕ → H} (ha : OrthonormalOn (range m) a) (hb : OrthonormalOn (range n) b) :
    AreEntries (range m ×ˢ range n) (a ·.1) (b ·.2) ∧
    AreEntries (range m ×ˢ range n) (b ·.2) (a ·.1) := by
  unfold OrthonormalOn at ha hb
  --> ha : ∀ i ∈ range m, ∀ j ∈ range m, ⟪a i, a j⟫ = if i = j then 1 else 0
  --> hb : ∀ i ∈ range n, ∀ j ∈ range n, ⟪b i, b j⟫ = if i = j then 1 else 0
  constructor <;> intro c p hp <;> rw [mem_product] at hp <;>
    simp +contextual [inner_dyads, sum_product, ha, hb, hp, -mem_range]

variable [CompleteSpace H]

theorem trace_mul_ofEntries : trace (X * ofEntries s a b c) = ∑ p ∈ s, c p * ⟪b p, X (a p)⟫ := by
  rw [mul_dyads, dyads, IsTraceClass.trace_sum _ fun _ => isTraceClass_ketBra ..]
  --> ⊢ ∑ j ∈ s, trace (ketBra (X (c j • a j)) (b j)) = ∑ p ∈ s, c p * ⟪b p, X (a p)⟫
  simp only [trace_ketBra, map_smul, inner_smul_right]

theorem AreEntries.hsNorm_sq (h : AreEntries s a b) :
    hsNorm (ofEntries s a b c) ^ 2 = ∑ p ∈ s, ‖c p‖ ^ 2 := by
  rw [← Complex.ofReal_inj, ← isHS_dyads.hsInner_self, hsInner_dyads, Complex.ofReal_sum]
  --> ⊢ ∑ i ∈ s, ⟪(dyads s (fun p => c p • a p) b) (b i), c i • a i⟫ = ∑ i ∈ s, ↑(‖c i‖ ^ 2)
  refine sum_congr rfl fun p hp => ?_
  --> p : ι;  hp : p ∈ s  ⊢ ⟪(dyads s (fun p => c p • a p) b) (b p), c p • a p⟫ = ↑(‖c p‖ ^ 2)
  rw [inner_smul_right, ← inner_conj_symm, h c p hp, Complex.mul_conj', Complex.ofReal_pow]

/-- Pythagoras's theorem, with approximate entries. -/
theorem AreEntries.hsLe (h : AreEntries s a b) (hX : IsHS X) (hx : hsNorm X ^ 2 ≤ x)
    (hy : √(x + 2 * ∑ p ∈ s, ‖c p‖ * ‖⟪a p, X (b p)⟫ - c p‖ - ∑ p ∈ s, ‖c p‖ ^ 2) ≤ y) :
    HSLe (X - ofEntries s a b c) y := by
  refine ⟨hX.sub isHS_dyads, (Real.le_sqrt_of_sq_le ?_).trans hy⟩
  --> ⊢ hsNorm (X - ofEntries s a b c) ^ 2 ≤ x + 2 * ∑ p ∈ s, ‖c p‖ * ‖⟪a p, X (b p)⟫ - c p‖ - ∑ p ∈ s, ‖c p‖ ^ 2
  have := sum_le_sum (s := s) fun p _ =>
    re_inner_le_mul (norm_sub_rev (c p) ⟪a p, X (b p)⟫).le (le_refl ‖c p‖)
  --> this : ∑ i ∈ s, ⟪c i - ⟪a i, X (b i)⟫, c i⟫.re ≤ ∑ i ∈ s, ‖⟪a i, X (b i)⟫ - c i‖ * ‖c i‖
  simp only [inner_sub_left, Complex.sub_re, re_inner_self, sum_sub_distrib,
    mul_comm _ ‖c _‖] at this
  --> this : ∑ x ∈ s, ‖c x‖ ^ 2 - ∑ x ∈ s, ⟪⟪a x, X (b x)⟫, c x⟫.re ≤ ∑ x ∈ s, ‖c x‖ * ‖⟪a x, X (b x)⟫ - c x‖
  simp only [hX.hsNorm_sub_sq isHS_dyads, h.hsNorm_sq, hsInner_dyads, Complex.re_sum,
    inner_smul_right, RCLike.inner_apply, inner_conj_symm] at this ⊢
  --> this : ∑ x ∈ s, ‖c x‖ ^ 2 - ∑ x ∈ s, (c x * ⟪X (b x), a x⟫).re ≤ ∑ x ∈ s, ‖c x‖ * ‖⟪a x, X (b x)⟫ - c x‖
  --> ⊢ hsNorm X ^ 2 - 2 * ∑ i ∈ s, (c i * ⟪X (b i), a i⟫).re + ∑ p ∈ s, ‖c p‖ ^ 2 ≤ …
  linarith

/-- If the rest `X - K` has almost no trace with some `K'` near `K`, then it changes `tr K²` only at
second order. -/
theorem norm_trace_sq_sub_le (hX : IsHS X) (hx : HSLe (X - K) x) (hy : HSLe (K - K') y)
    (hz : ‖trace ((X - K) * K')‖ ≤ z) :
    ‖trace (X * X) - trace (K * K)‖ ≤ x * x + 2 * (x * y + z) := by
  have hK : IsHS K := sub_sub_cancel X K ▸ hX.sub hx.1
  have le {A y} (h : HSLe A y) :=
    (hx.1.norm_trace_mul_le h.1).trans (mul_le_mul hx.2 h.2 (hsNorm_nonneg _) hx.nonneg)
  --> le : ∀ {A : H →L[ℂ] H} {y : ℝ}, HSLe A y → ‖trace ((X - K) * A)‖ ≤ x * y
  have sub {A B C : H →L[ℂ] H} (hA : IsHS A) (hB : IsHS B) (hC : IsHS C) :=
    mul_sub A B C ▸ (hA.isTraceClass_mul hB).trace_sub (hA.isTraceClass_mul hC)
  --> sub : ∀ {A B C : H →L[ℂ] H}, IsHS A → IsHS B → IsHS C → trace (A * (B - C)) = trace (A * B) - trace (A * C)
  refine le_of_eq_of_le (congrArg _ ?_) (norm_add_le_of_le (le hx)
    (norm_mul_le_of_le Complex.norm_two.le (norm_add_le_of_le (le hy) hz)))
  --> ⊢ trace (X * X) - trace (K * K) = trace ((X - K) * (X - K)) + 2 * (trace ((X - K) * (K - K')) + trace ((X - K) * K'))
  rw [sub hx.1 hK (sub_sub_cancel K K' ▸ hK.sub hy.1), sub hx.1 hX hK, hx.1.trace_mul_comm hX,
    hx.1.trace_mul_comm hK, sub hX hX hK, sub hK hX hK, hK.trace_mul_comm hX]
  --> ⊢ trace (X * X) - trace (K * K) = trace (X * X) - trace (X * K) - (trace (X * K) - trace (K * K)) + 2 * (trace (X * K) - trace (K * K) - trace ((X - K) * K') + trace ((X - K) * K'))
  ring

/-- The disc of minus half the trace of a matrix. -/
noncomputable def Panel.halfTrace (M : Panel) (m : ℕ) : ℕ :=
  let D := Column.mk M.zoom fun i => M.word i i
  up_dot M.zoom m (Column.crosses ⟨1, fun _ => 0x20000000fc00000⟩ D m)
    (up_root (m * 0x100000000000)) (D.length m) M.drift

/-- The disc of `-tr X² / 2`, from the entries of `X`, with the zoom `k` and the drift `d`, from the
overlaps `G` of the two families, and from a bound `L` on its squared norm. -/
noncomputable def Panel.quadratic (G : Panel) (word : ℕ → ℕ → ℕ) (k m n d L : ℕ) : ℕ :=
  let K := of k m n word 0
  let K' := (K.mul G k m m n).flip.mul G.flip k m n m
  up_disc_widen ((K.mul K' (k * k) m m n).halfTrace m)
    (up_square_error k L (squares word m n) d (squares K'.word m n) K'.drift)

attribute [local irreducible] up_root up_mass up_missed up_dot up_disc_widen lanesValue

theorem Panel.inDisc_halfTrace {M : Panel} {y : ℕ → ℕ → ℂ} (h : M.Holds m m y) :
    InDisc (-2⁻¹ * ∑ i ∈ range m, y i i) (M.halfTrace m) := by
  have half : lanesValue 0x20000000fc00000 = -2⁻¹ := by
    norm_num [lanesValue, up_lanes_re, up_lanes_im, gridPoint, Complex.ext_iff]
  rw [halfTrace]
  --> ⊢ InDisc (-2⁻¹ * ∑ i ∈ range m, y i i) (up_dot M.zoom m ({ zoom := 1, word := fun x => 144115188340097024 }.crosses { zoom := M.zoom, word := fun i => M.word i i } m) (up_root (m * 17592186044416)) ({ zoom := M.zoom, word := fun i => M.word i i }.length m) M.drift)
  generalize 0x20000000fc00000 = w at half ⊢
  --> w : ℕ;  half : lanesValue w = -2⁻¹
  --> ⊢ InDisc (-2⁻¹ * ∑ i ∈ range m, y i i) (up_dot M.zoom m ({ zoom := 1, word := fun x => w }.crosses … m) (up_root (m * 17592186044416)) … M.drift)
  refine (Column.inDisc_dot (y := fun i => y i i) ⟨sqrt_le_ulps ?_⟩ (Column.near_length ..)
      h.2.diagonal (one_mul _)).congr ?_ <;>
    norm_num [Column.get, half, mul_sum, mul_div_assoc]

/-- The trace of `X²` from some of its entries. Its norm limits those that are left out. -/
theorem norm_trace_sub_le_square_error {w w' : ι → ℕ} {d' : ℕ} (hX : IsHS X)
    (h : AreEntries s a b ∧ AreEntries s b a) (hL : hsNorm X ^ 2 ≤ ulps L)
    (hK : ofEntries s a b (fun p => lanesValue (w p) / k) = K)
    (hw : RssLe s (fun p => ‖⟪a p, X (b p)⟫ - lanesValue (w p) / k‖) (ulps d))
    (hw' : RssLe s (fun p => ‖⟪b p, K (a p)⟫ - lanesValue (w' p) / k‖) (ulps d')) :
    ‖-2⁻¹ * trace (X * X) - -2⁻¹ * trace (K * K)‖ ≤
      ulps (up_square_error k L
        (∑ p ∈ s, up_lanes_square (w p)) d (∑ p ∈ s, up_lanes_square (w' p)) d') := by
  subst hK
  --> hw' : RssLe s (fun p => ‖⟪b p, (ofEntries s a b fun p => lanesValue (w p) / ↑k) (a p)⟫ - lanesValue (w' p) / ↑k‖) (ulps d')
  --> ⊢ ‖-2⁻¹ * trace (X * X) - -2⁻¹ * trace ((ofEntries s a b fun p => lanesValue (w p) / ↑k) * ofEntries s a b fun p => lanesValue (w p) / ↑k)‖ ≤ …
  have key := norm_trace_sq_sub_le hX (h.1.hsLe hX (le_ulps₂_of_le_ulps hL) (le_missed hw))
    (h.2.hsLe isHS_dyads
      (h.1.hsNorm_sq.trans_le (le_of_eq_of_le (by simp)
        (sum_le_mass (s := s) (k := k) fun p _ => (@norm_lanesValue_sq (w p)).le))) (le_missed hw'))
    (trace_mul_ofEntries (H := H) ▸ (norm_sum_le_of_le _ fun p hp => by simp [h.1 _ p hp]).trans
      ((rssLe_mass (k := k) fun p _ => (@norm_lanesValue_sq (w' p)).le).sum_mul_le hw))
  rw [up_square_error]
  --> ⊢ … ≤ ulps (up_two_products (up_missed k (8388608 * L) (∑ p ∈ s, up_lanes_square (w p)) d) (up_part (up_missed k (8388608 * L) (∑ p ∈ s, up_lanes_square (w p)) d) 2 + up_missed k (up_mass k (∑ p ∈ s, up_lanes_square (w p))) (∑ p ∈ s, up_lanes_square (w' p)) d') (up_root (up_mass k (∑ p ∈ s, up_lanes_square (w' p)))) d)
  generalize up_missed k (_ * L) _ d = rest at key ⊢
  --> rest : ℕ
  --> key : ‖trace (X * X) - trace ((ofEntries s a b fun i => lanesValue (w i) / ↑k) * ofEntries s a b fun i => lanesValue (w i) / ↑k)‖ ≤ ulps rest * ulps rest + 2 * (ulps rest * ulps (up_missed k (up_mass k (∑ i ∈ s, up_lanes_square (w i))) (∑ i ∈ s, up_lanes_square (w' i)) d') + ulps (up_root (up_mass k (∑ i ∈ s, up_lanes_square (w' i)))) * ulps d)
  --> ⊢ … ≤ ulps (up_two_products rest (up_part rest 2 + …) … d)
  have : ulps rest / (2 : ℕ) ≤ ulps _ := div_le_part le_rfl
  --> this : ulps rest / ↑2 ≤ ulps (up_part rest 2)
  grw [← le_two_products, ← mul_sub, norm_mul, key, ulps_add, norm_neg, norm_inv, Complex.norm_two]
  --> ⊢ 2⁻¹ * (ulps rest * ulps rest + 2 * (ulps rest * ulps (up_missed k (up_mass k (∑ i ∈ s, up_lanes_square (w i))) (∑ i ∈ s, up_lanes_square (w' i)) d') + ulps (up_root (up_mass k (∑ i ∈ s, up_lanes_square (w' i)))) * ulps d)) ≤ ulps rest * (ulps (up_part rest 2) + ulps (up_missed k … (∑ p ∈ s, up_lanes_square (w' p)) d')) + ulps … * ulps d
  push_cast at this
  --> this : ulps rest / 2 ≤ ulps (up_part rest 2)
  linarith [mul_le_mul_of_nonneg_left this (@ulps_nonneg rest)]

/-- The second order of `log det (1 + X)`, from a finite corner of `X`. -/
theorem Panel.inDisc_quadratic {G : Panel} {word : ℕ → ℕ → ℕ} {a b : ℕ → H} (hX : IsHS X)
    (ha : OrthonormalOn (range m) a) (hb : OrthonormalOn (range n) b) (hL : hsNorm X ^ 2 ≤ ulps L)
    (hw : RssLe (range m ×ˢ range n) (fun p => ‖⟪a p.1, X (b p.2)⟫ - lanesValue (word p.1 p.2) / k‖)
      (ulps d))
    (hG : G.Holds m n fun i j => ⟪b j, a i⟫) (hk : G.zoom = 1) :
    InDisc (-2⁻¹ * trace (X * X)) (G.quadratic word k m n d L) := by
  unfold quadratic
  --> ⊢ InDisc (-2⁻¹ * trace (X * X)) (have K := of k m n word 0; have K' := (K.mul G k m m n).flip.mul G.flip k m n m; up_disc_widen ((K.mul K' (k * k) m m n).halfTrace m) (up_square_error k L (squares word m n) d (squares K'.word m n) K'.drift))
  extract_lets K K'
  --> K K' : Panel  ⊢ InDisc (-2⁻¹ * trace (X * X)) (up_disc_widen … …)
  have zoom : k * G.zoom = k := hk ▸ mul_one k
  have hK : K.Holds m n fun i j => lanesValue (word i j) / k := holds_of ⟨by simp [of, ulps]⟩
  have hK' : K'.Holds m n fun i j => ⟪b j,
      ofEntries (range m ×ˢ range n) (a ·.1) (b ·.2)
        (fun p => lanesValue (word p.1 p.2) / k) (a i)⟫ := by
    simpa only [inner_dyads, sum_product, inner_smul_right, sum_mul, mul_assoc,
        mul_left_comm (_ / _ : ℂ)] using
      (hK.mul hG zoom).flip.mul hG.flip zoom
  have hk' : K'.zoom = k := rfl
  clear_value K'
  refine (inDisc_halfTrace (hK.mul hK' (congrArg _ hk'))).widen ?_
  --> ⊢ ‖-2⁻¹ * trace (X * X) - -2⁻¹ * ∑ i ∈ range m, ∑ j ∈ range n, lanesValue (word i j) / ↑k * ⟪b j, (ofEntries (range m ×ˢ range n) (fun x => a x.1) (fun x => b x.2) fun p => lanesValue (word p.1 p.2) / ↑k) (a i)⟫‖ ≤ ulps …
  simp only [Holds, Near, hk'] at hK'
  --> hK' : RssLe (range m ×ˢ range n) (fun p => ‖0 p.1 p.2 - lanesValue (K'.word p.1 p.2) / ↑k‖) (ulps K'.size) ∧ RssLe (range m ×ˢ range n) (fun p => ‖⟪b p.2, … (a p.1)⟫ - lanesValue (K'.word p.1 p.2) / ↑k‖) (ulps K'.drift)
  simpa only [trace_mul_ofEntries, sum_product, squares] using
    norm_trace_sub_le_square_error hX (areEntries ha hb) hL rfl hw hK'.2

end Jellium.TwoSided

end Jellium.Upper.TwoSided.Quadratic

section Jellium.Upper.TwoSided.Sketch

/-!
# Sketches of orbitals

A sketch is an expansion with a rest, whose coefficients and bounds are words. The coefficients are
taken as exact, and their errors count as part of what strays.

`Sketch.Describes` says that a sketch is right, and `Sketch.Describes.inDisc_meet` encloses the
product of two sketched vectors. `Expansion.lean` has the theory, and `Columns.py` the arithmetic.
-/

open Finset Jellium.Kick Numerics Jellium.Dipoles
open scoped Shortcuts

namespace Jellium.TwoSided

variable {b b' : ℕ → Orbital} {κ κ' : ℕ → ℝ} {x x' φ : Orbital} {y : ℕ → ℂ} {T δ : ℝ} {C : Column}
  {weight word r : ℕ → ℕ} {a a' d k l n t w L W W' : ℕ}

/-- The numbers that describe a vector. -/
structure Sketch extends Column where
  /-- A bound on the squared norm of the terms in a range. -/
  mass : ℕ → ℕ → ℕ
  /-- The number of terms. -/
  count : ℕ
  /-- A bound on a part that is nearly orthogonal to these. -/
  tail : ℕ
  /-- A bound on all else. -/
  stray : ℕ

theorem sqrt_le_hypot (h : δ ≤ ulps₂ a) : √(δ + ulps t ^ 2) ≤ ulps (up_hypot a t) := by
  unfold up_hypot
  --> ⊢ √(δ + ulps t ^ 2) ≤ ulps (if a = 0 then t else up_root (a + up_squared t))
  split_ifs with zero
  --> zero : a = 0  ⊢ √(δ + ulps t ^ 2) ≤ ulps t
  · exact Real.sqrt_le_iff.2 ⟨ulps_nonneg, by simpa [zero, ulps₂] using h⟩
  --> zero : ¬a = 0  ⊢ √(δ + ulps t ^ 2) ≤ ulps (up_root (a + up_squared t))
  · exact sqrt_le_ulps (add_le_ulps₂ h ulps₂_squared.ge)

namespace Sketch

variable (E E' : Sketch)

/-- The sketch with only `n` terms. -/
noncomputable def cut (n : ℕ) : Sketch :=
  { E with count := n, tail := up_hypot (E.mass n E.count) E.tail }

/-- The sum of the terms. -/
noncomputable def head (b : ℕ → Orbital) : Orbital := ∑ j ∈ range E.count, E.get j • b j

/-- A bound on the squared norm of the `head`. -/
abbrev square : ℕ := E.mass 0 E.count

/-- A bound on what the `head` leaves out. -/
abbrev rest : ℕ := E.tail + E.stray

/-- A bound on the whole vector. -/
noncomputable def whole : ℕ := up_whole E.square E.tail E.stray

/-- The disc of the product with a vector of norm `L`, of which `W` is unseen, from the disc `w` for
the terms. -/
noncomputable def against (W L w : ℕ) : ℕ := up_disc_widen w (up_two_products E.tail W E.stray L)

/-- The disc of the product of two vectors, whose coefficients have the norms `a` and `a'`, and
whose families have the overlaps `M`. These leave `W` and `W'` unseen of each other's terms. -/
noncomputable def meet (M : Panel) (k a a' W W' : ℕ) : ℕ :=
  up_meet (up_bilinear E.zoom k E.count E'.count (E.crosses (M.image E'.1 k E'.count) E.count) a a'
      M.size M.drift)
    E.square E.tail E.stray W E'.square E'.tail E'.stray W'

/-- What `n` orthonormal vectors, with the overlaps `M`, leave unseen of the terms. -/
noncomputable def missed (M : Panel) (k n : ℕ) : ℕ :=
  up_missed k E.square (∑ i ∈ range n, up_lanes_square ((M.image E.1 k E.count).word i))
    (up_image_drift k n E.count (up_root E.square) M.size M.drift)

/-- The sketch describes `x`, in the family `b` with the weights `κ`. -/
structure Describes (b : ℕ → Orbital) (κ : ℕ → ℝ) (x : Orbital) : Prop where
  expands : Expands b κ E.count x E.get (ulps E.tail) (ulps E.stray)
  mass (i n : ℕ) : ∑ j ∈ range (n - i), κ (i + j) * ‖E.get (i + j)‖ ^ 2 ≤ ulps₂ (E.mass i n)

theorem head_pairing : pairing (E.head b) φ = ∑ j ∈ range E.count, E.get j * pairing (b j) φ := by
  simp only [head, sum_pairing, smul_pairing]

namespace Describes

variable {E E'} (H : E.Describes b κ x)
include H

theorem cut (hn : n ≤ E.count) : (E.cut n).Describes b κ x :=
  ⟨H.expands.shorten hn (sqrt_le_hypot (H.mass ..)), H.mass⟩

theorem norm_head_sq_le : ‖E.head b‖ ^ 2 ≤ ulps₂ E.square :=
  (H.expands.norm_sum_sq_le _).trans (by simpa [square] using H.mass 0 E.count)

theorem norm_head_le : ‖E.head b‖ ≤ ulps (up_root E.square) := le_ulps_root H.norm_head_sq_le

theorem norm_rest_le : ‖x - E.head b‖ ≤ ulps E.rest := H.expands.norm_rest_le.trans ulps_add.ge

theorem norm_le : ‖x‖ ≤ ulps E.whole :=
  le_of_eq_of_le (congrArg _ (sub_zero x).symm) (H.cut (Nat.zero_le _)).norm_rest_le

theorem inDisc_against (hW : Unseen b κ E.count φ (ulps W)) (hφ : ‖φ‖ ≤ ulps L)
    (h : InDisc (∑ j ∈ range E.count, E.get j * pairing (b j) φ) w) :
    InDisc (pairing x φ) (E.against W L w) :=
  h.widen ((H.expands.norm_pairing_sub_le hW hφ).trans le_two_products)

/-- The scalar product of two sketched vectors. -/
theorem inDisc_meet {M : Panel} (H' : E'.Describes b' κ' x') (ha : E.Near E.count 0 a)
    (ha' : E'.Near E'.count 0 a') (hM : M.Holds E.count E'.count fun i j => pairing (b i) (b' j))
    (hk : E'.zoom * M.zoom = k) (hW : Unseen b κ E.count (E'.head b') (ulps W))
    (hW' : Unseen b' κ' E'.count (E.head b) (ulps W')) :
    InDisc (pairing x x') (E.meet E' M k a a' W W') := by
  refine (Column.inDisc_dot ha (by simpa [Column.Near] using M.near_image ha' hM.1 hM.1 hk)
    (M.near_image ha' hM.1 hM.2 hk) rfl).widen
    (le_of_eq_of_le (congrArg _ ?_) ((norm_add_le_of_le
      (norm_add_le_of_le (H.expands.norm_pairing_sub_le hW H'.norm_head_le)
        (H'.expands.norm_pairing_sub_le hW' H.norm_head_le))
      (norm_pairing_le H.norm_rest_le H'.norm_rest_le)).trans
      (add_le_ulps (add_le_ulps le_two_products le_two_products) (mul_ulps_le le_rfl))))
  --> ⊢ pairing x x' - ∑ j ∈ range E.count, E.get j * ∑ j_1 ∈ range E'.count, E'.get j_1 * pairing (b j) (b' j_1) = pairing x (E'.head b') - ∑ j ∈ range E.count, E.get j * pairing (b j) (E'.head b') + (pairing x' (E.head b) - ∑ j ∈ range E'.count, E'.get j * pairing (b' j) (E.head b)) + pairing (x - E.head b) (x' - E'.head b')
  simp only [pairing_comm (b _) (b' _), ← head_pairing]
  --> ⊢ pairing x x' - ∑ x ∈ range E.count, E.get x * pairing (E'.head b') (b x) = pairing x (E'.head b') - pairing (E.head b) (E'.head b') + (pairing x' (E.head b) - pairing (E'.head b') (E.head b)) + …
  simp only [pairing_comm (E'.head b'), pairing_comm x', ← head_pairing, pairing_sub, sub_pairing]
  --> ⊢ pairing x x' - pairing (E.head b) (E'.head b') = … + (pairing (E.head b) x' - pairing (E.head b) (E'.head b')) + (pairing x x' - pairing (E.head b) x' - (pairing x (E'.head b') - pairing (E.head b) (E'.head b')))
  ring

end Describes

end Sketch

/-! ### Orthonormal families -/

/-- A sketch in an orthonormal family. -/
noncomputable def Column.sketch (C : Column) : ℕ → ℕ → ℕ → Sketch := .mk C C.squares

/-- Rounding an expansion gives a sketch. -/
theorem Expands.sketch (H : Expands b 1 n x y T 0) (hT : T ≤ ulps t) (hC : C.Near n y d)
    (h : ‖x' - x‖ + ulps d ≤ ulps l) : (C.sketch n t l).Describes b 1 x' :=
  ⟨H.perturb (a' := C.get) le_rfl (by simpa using hC.le) hT ((zero_add ‖x' - x‖).symm ▸ h),
    fun _ _ => le_of_eq_of_le (by simp [Column.norm_get, Column.sketch])
      (sum_le_mass fun _ _ => norm_lanesValue_sq.le)⟩

theorem Sketch.Describes.near_zero {E : Sketch} (H : E.Describes b 1 x) :
    E.Near E.count 0 (up_root E.square) :=
  ⟨sqrt_le_ulps (le_of_eq_of_le (by simp) (H.mass 0 E.count))⟩

/-- The part of a sketch that is orthogonal to another family. -/
theorem Sketch.Describes.unseen {E : Sketch} {M : Panel} (H : E.Describes b 1 x)
    (hM : M.Holds n E.count fun i j => pairing (b' i) (b j)) (hk : E.zoom * M.zoom = k) :
    Unseen b' 1 n (E.head b) (ulps (E.missed M k n)) :=
  unseen_of_overlaps (ω := 1) (y := (M.image E.1 k E.count).get) (by simp) H.norm_head_sq_le le_rfl
    (le_of_eq_of_le (by simp only [Pi.one_apply, one_mul, head, pairing_sum, pairing_smul]; rfl)
      (le_missed (M.near_image H.near_zero hM.1 hM.2 hk)))

@[simp]
theorem Column.get_one (j : ℕ) : (mk 1 word).get j = lanesValue (word j) := by simp [get]

/-- What `n` overlaps with the errors `r` leave of a squared norm `L`. -/
noncomputable def remainder (word r : ℕ → ℕ) (n L : ℕ) : ℕ :=
  L - ∑ j ∈ range n, up_least_square (word j) (r j)

/-- Pythagoras' theorem, rounded upwards. -/
theorem le_remainder (hL : δ ≤ ulps₂ L) (h : ∀ j < n, ‖y j - lanesValue (word j)‖ ≤ ulps (r j)) :
    δ - ∑ j ∈ range n, ‖y j‖ ^ 2 ≤ ulps₂ (remainder word r n L) := by
  grw [remainder, ulps₂, ← sub_le_cast_sub, sub_div]
  --> ⊢ δ - ∑ j ∈ range n, ‖y j‖ ^ 2 ≤ ↑L / (2 ^ 23) ^ 2 - ↑(∑ j ∈ range n, up_least_square (word j) (r j)) / (2 ^ 23) ^ 2
  exact sub_le_sub hL
    ((ulps₂_sum ..).trans_le (sum_le_sum fun j hj => least_square_le (h j (mem_range.1 hj))))

/-! ### Families with weights -/

theorem unseen_left_over {ω : ℕ → ℝ} (hω : ∀ j < n, 0 ≤ ω j ∧ κ j * ω j ≤ 1)
    (hφ : ‖φ‖ ^ 2 ≤ ulps₂ L) (hC : C.Near n (fun j => pairing (b j) φ) d)
    (seen : ulps₂ a ≤ ∑ j ∈ range n, ω j * ‖C.get j‖ ^ 2)
    (pull : RssLe (range n) (fun j => ω j * ‖C.get j‖) (ulps l)) :
    Unseen b κ n φ (ulps (up_left_over L a l d)) :=
  unseen_of_overlaps hω hφ (pull.sum_mul_le hC)
    (sqrt_sub_le_ulps (by simp only [two_mul, ulps₂_add, ulps₂_mul, le_refl]) seen)

/-- A weighted sum of squares. -/
noncomputable def weighed (weight f : ℕ → ℕ) (n : ℕ) : ℕ :=
  up_weighed (∑ j ∈ range n, up_weigh (weight j) (f j))

/-- A weighted sum, rounded upwards. -/
theorem sum_le_weighed {f : ℕ → ℝ} (h : ∀ j ∈ range n, f j ≤ ulps₂ (r j)) :
    ∑ j ∈ range n, ulps (weight j) * f j ≤ ulps₂ (weighed weight r n) := by
  refine le_trans ?_ (div_le_part (ulps₂_sum ..).ge)
  --> ⊢ ∑ j ∈ range n, ulps (weight j) * f j ≤ (∑ j ∈ range n, ulps₂ (up_weigh (weight j) (r j))) / ↑262144
  refine (sum_le_sum fun j hj => ?_).trans (sum_div ..).ge
  --> j : ℕ;  hj : j ∈ range n  ⊢ ulps (weight j) * f j ≤ ulps₂ (up_weigh (weight j) (r j)) / ↑262144
  have := mul_le_mul_of_nonneg_left (le_of_abs_le (abs_div_sub_natDiv_le (r j) 32))
    (weight j).cast_nonneg
  --> this : ↑(weight j) * (↑(r j) / ↑32 - ↑(r j / 32)) ≤ ↑(weight j) * 1
  refine (mul_le_mul_of_nonneg_left (h j hj) ulps_nonneg).trans ?_
  --> ⊢ ulps (weight j) * ulps₂ (r j) ≤ ulps₂ (up_weigh (weight j) (r j)) / ↑262144
  push_cast [ulps, ulps₂, up_weigh] at this ⊢
  --> this : ↑(weight j) * (↑(r j) / 32 - ↑(r j / 32)) ≤ ↑(weight j) * 1
  --> ⊢ ↑(weight j) / 2 ^ 23 * (↑(r j) / (2 ^ 23) ^ 2) ≤ ↑(weight j) * (↑(r j / 32) + 1) / (2 ^ 23) ^ 2 / 262144
  linarith

/-- A sketch in a family with weights. -/
noncomputable def weighedSketch (weight word : ℕ → ℕ) : ℕ → ℕ → ℕ → Sketch :=
  .mk ⟨1, word⟩
    fun i n => weighed (fun j => weight (i + j)) (fun j => up_lanes_square (word (i + j))) (n - i)

/-- What strays from a `weighedSketch`, if its coefficients have the errors `r`. -/
noncomputable def straying (weight r : ℕ → ℕ) (n : ℕ) : ℕ :=
  up_root (weighed weight (fun j => up_squared (r j)) n)

theorem Expands.describes
    (H : Expands b (ulps <| weight ·) n x (Column.mk 1 word).get (ulps t) (ulps l)) :
    (weighedSketch weight word n t l).Describes b (ulps <| weight ·) x :=
  ⟨H, fun _ _ => sum_le_weighed fun _ _ => by simp [weighedSketch, norm_lanesValue_sq]⟩

theorem Expands.weighedSketch (H : Expands b (ulps <| weight ·) n x y T 0) (hT : T ≤ ulps t)
    (h : ∀ j < n, ‖y j - lanesValue (word j)‖ ≤ ulps (r j)) :
    (weighedSketch weight word n t (straying weight r n)).Describes b (ulps <| weight ·) x :=
  (H.perturb le_rfl (sqrt_le_ulps (sum_le_weighed (r := fun j => up_squared (r j)) fun j hj =>
    sq_le_ulps₂ (by simpa using h j (mem_range.1 hj)))) hT (by simp [straying])).describes

/-- What `n` overlaps with the drift `d` leave unseen of a vector with the squared norm `L`. -/
noncomputable def Column.unseen (C : Column) (weight : ℕ → ℕ) (n L d : ℕ) : ℕ :=
  let views (k : ℕ) := ∑ j ∈ range n, up_view k (0x20000000 / weight j) (C.word j)
  up_left_unseen C.zoom L (views 0) (views 1) d

/-- Bessel's inequality with weights, in fixed point. -/
theorem Column.unseen_spec (hφ : ‖φ‖ ^ 2 ≤ ulps₂ L) (hC : C.Near n (fun j => pairing (b j) φ) d) :
    Unseen b (ulps <| weight ·) n φ (ulps (C.unseen weight n L d)) := by
  have le (j) := Nat.mul_div_le 0x20000000 (weight j)
  --> le : ∀ (j : ℕ), weight j * (536870912 / weight j) ≤ 536870912
  obtain ⟨ω, e⟩ : ∃ ω : ℕ → ℕ, ∀ j, 0x20000000 / weight j = ω j := ⟨_, fun _ => rfl⟩
  simp only [unseen, e, up_view, ite_true, one_ne_zero, ite_false] at le ⊢
  --> le : ∀ (j : ℕ), weight j * ω j ≤ 536870912
  --> ⊢ Unseen b (fun x => ulps (weight x)) n φ (ulps (up_left_unseen C.zoom L (∑ j ∈ range n, ω j * up_lanes_square (C.word j)) (∑ j ∈ range n, ω j * (ω j * up_lanes_square (C.word j) / 67108864 + 1)) d))
  refine unseen_left_over (ω := (ω · / 64)) (fun j _ => ⟨by positivity, ?_⟩) hφ hC ?_ ?_
  --> j : ℕ;  x✝ : j < n  ⊢ ulps (weight j) * (↑(ω j) / 64) ≤ 1
  · rify [ulps] at le ⊢
    --> le : ∀ (j : ℕ), ↑(weight j) * ↑(ω j) ≤ 536870912  ⊢ ↑(weight j) / 2 ^ 23 * (↑(ω j) / 64) ≤ 1
    linarith [le j]
  --> ⊢ ulps₂ (… / (64 * (C.zoom * C.zoom))) ≤ ∑ j ∈ range n, ↑(ω j) / 64 * ‖C.get j‖ ^ 2
  · grw [ulps₂, Nat.cast_div_le]
    --> ⊢ ↑… / ↑(64 * (C.zoom * C.zoom)) / (2 ^ 23) ^ 2 ≤ …
    push_cast [sum_div, norm_get, div_pow, norm_lanesValue_sq, ulps₂]
    --> ⊢ ∑ i ∈ range n, ↑(ω i) * ↑(up_lanes_square (C.word i)) / (64 * (↑C.zoom * ↑C.zoom)) / (2 ^ 23) ^ 2 ≤ ∑ x ∈ range n, ↑(ω x) / 64 * (↑(up_lanes_square (C.word x)) / (2 ^ 23) ^ 2 / ↑C.zoom ^ 2)
    exact sum_le_sum fun _ _ => le_of_eq (by ring)
  --> ⊢ RssLe (range n) (fun j => ↑(ω j) / 64 * ‖C.get j‖) (ulps (128 * up_root (up_mass C.zoom …)))
  rw [ulps, Nat.cast_mul, mul_div_assoc]
  --> ⊢ RssLe (range n) (fun j => ↑(ω j) / 64 * ‖C.get j‖) (↑128 * (↑(up_root …) / 2 ^ 23))
  refine ⟨le_of_eq_of_le (congrArg _ (sum_congr rfl fun j _ => by rw [norm_get]; /-> j : ℕ;  x✝ : j ∈ range n  ⊢ (↑(ω j) / 64 * (‖lanesValue (C.word j)‖ / ↑C.zoom)) ^ 2 = (↑128 * (↑(ω j) / 8192 * ‖lanesValue (C.word j)‖ / ↑C.zoom)) ^ 2 -/ ring))
    ((rssLe_mass (f := fun j => ω j / 8192 * ‖lanesValue (C.word j)‖)
      fun j _ => ?_).const_mul _).le⟩
  --> j : ℕ;  x✝ : j ∈ range n  ⊢ (↑(ω j) / 8192 * ‖lanesValue (C.word j)‖) ^ 2 ≤ ulps₂ (ω j * …)
  have := mul_le_mul_of_nonneg_left
    (le_of_abs_le (abs_div_sub_natDiv_le (ω j * up_lanes_square (C.word j)) 0x4000000))
    (ω j).cast_nonneg
  --> this : ↑(ω j) * (↑(ω j * up_lanes_square (C.word j)) / ↑67108864 - ↑(ω j * up_lanes_square (C.word j) / 67108864)) ≤ ↑(ω j) * 1
  push_cast [mul_pow, norm_lanesValue_sq, ulps₂] at this ⊢
  --> this : ↑(ω j) * (↑(ω j) * ↑(up_lanes_square (C.word j)) / 67108864 - …) ≤ ↑(ω j) * 1
  --> ⊢ (↑(ω j) / 8192) ^ 2 * (↑(up_lanes_square (C.word j)) / (2 ^ 23) ^ 2) ≤ ↑(ω j) * (↑(ω j * up_lanes_square (C.word j) / 67108864) + 1) / (2 ^ 23) ^ 2
  linarith

end Jellium.TwoSided

end Jellium.Upper.TwoSided.Sketch

section Jellium.Upper.TwoSided.Logarithm

/-!
# The determinants at a node

Let `X` be the product of the amplitudes of two kicks to one sea. We need `log det (1 + X)`, which
is `tr X - tr X² / 2 + …`. The first term is nearly local. At a heavy node the second comes from a
few modes, and elsewhere we only bound it. The definitions repeat local functions of `up_job_bound`.
-/

open MeasureTheory Finset Jellium.Kick Jellium.Math Numerics Jellium.Dipoles
open scoped Shortcuts ComplexConjugate

namespace Jellium.TwoSided

namespace Node

variable (X : Node) (s t : ℕ)

/-- The weight of a mode in the norm of the product. -/
noncomputable def excess (e s j : ℕ) : ℕ :=
  if j < X.rank e (useParticles + s) then
    up_above (up_mode_excess X.job e (useParticles + s) j / up_job_zoom X.job) else 0

/-- A bound on the squared Hilbert–Schmidt norm of the product, for the kicks `s` and `t`. -/
noncomputable def productSquare : ℕ :=
  let M := X.panel (roleParticles + s) t
  let inside := up_root (weighed (X.excess (2 + s) t)
    (fun i =>
      weighed (X.excess t s) (fun j => up_lanes_square (M.word i j)) (X.rank t (useParticles + s)))
    (X.rank (2 + s) (useParticles + t)))
  min (up_link_limit X.job s t linkSquare)
    (up_link_limit X.job s t linkRest + (up_squared (inside + M.drift) / 0x800000 + 1))

/-- The disc of the second term. -/
noncomputable def quadratic (L : ℕ) : ℕ :=
  (X.panel (roleHoles + s) t).quadratic (X.panel (roleParticles + s) t).word (up_job_zoom X.job)
    (X.rank (2 + s) (useHoles + t)) (X.rank t (useHoles + s))
    (X.panel (roleParticles + s) t).drift L

/-- The disc of the logarithm. -/
noncomputable def logarithm : ℕ :=
  letI rounded (w n L : ℕ) :=
    up_disc_widen w (up_link_limit X.job s t linkLinear + up_times (up_link_limit X.job s t n) L)
  letI L := X.productSquare s t
  letI first := X.scalar roleLog ((s + t) % 2) s
  X.provided (s + t) <|
    if 0 < X.rank t (useParticles + s) then
      rounded (up_disc_add first (X.quadratic s t L)) linkCubic L
    else rounded first linkQuadratic (up_link_limit X.job s t linkSquare)

/-- The disc of the logarithm for the meter. -/
noncomputable def meter : ℕ := up_disc_widen (X.scalar rolePhase 0 2) (X.limit 0 limPhase)

end Node

namespace Scene

attribute [local irreducible] up_root up_squared up_times up_disc_add up_disc_widen pairing
  Node.value Node.radius

variable (S : Scene) {e s t j L : ℕ}

theorem dipoleKick_ends (side : ℕ) (hs : s < 2) :
    dipoleKick (S.J s) (S.ends side) = S.kick side s :=
  (S.central s (by omega)).kick_motion _ (upright _)

/-- The mean of both kicks on one medium. -/
noncomputable abbrev both (s t : ℕ) : ℂ := jointKick (S.sea 0 s) S.J s t (S.ends 0) (S.ends 1)

/-- The disc `w` contains a logarithm of the mean of both kicks, relative to the product of their
own means. -/
def HasLog (s t w : ℕ) : Prop :=
  ∃ L, InDisc L w ∧ S.both s t =
    meanKick (S.sea 0 s) S.J s (S.ends 0) * Complex.exp L * meanKick (S.sea 1 t) S.J t (S.ends 1)

theorem le_link_limit (s t n : ℕ) {x : ℝ} (h : s < 2 ∧ t < 2 ∧ n < 5 := by omega)
    (hx : up_link_limit S.job s t n = up_above x := by exact up_link_limit.eq_1 ..) :
    x ≤ ulps (up_link_limit S.job s t n) := by
  refine hx ▸ le_ulps_above (hx ▸ ?_)
  --> ⊢ 0 < up_link_limit S.job s t n
  convert (S.checks.entries _ S.job_lt (2 * s + t) (by omega)).2.2.2.2.1 n h.2.2 using 2 <;> omega

theorem mode_excess_eq (e use side s : ℕ) (h : 1 - e / 2 = side ∧ e % 2 = s := by omega) (j : ℕ) :
    modeExcess (up_job_tail S.job e use) (up_strength (S.index side) s j) =
      up_mode_excess S.job e use j := h.1 ▸ h.2 ▸ rfl

/-- The checker's sum over the strongest modes is rounded up. -/
theorem sum_le_weighed_excess {f : ℕ → ℝ} {r : ℕ → ℕ} (h : ∀ j, f j ≤ ulps₂ (r j)) :
    ∑ j ∈ range (S.rank e (useParticles + s)),
        up_mode_excess S.job e (useParticles + s) j / up_job_zoom S.job * f j ≤
      ulps₂ (weighed (S.excess e s) r (S.rank e (useParticles + s))) := by
  refine (sum_le_sum fun j hj => ?_).trans (sum_le_weighed fun _ _ => le_rfl)
  --> j : ℕ;  hj : j ∈ range (S.rank e (3 + s))
  --> ⊢ up_mode_excess S.job e (3 + s) j / ↑(up_job_zoom S.job) * f j ≤ ulps (S.excess e s j) * ulps₂ (r j)
  obtain ⟨p, q⟩ : up_mode_excess S.job e (useParticles + s) j / up_job_zoom S.job ∈ unitInterval :=
    unitInterval.mul_mem modeExcess_mem ⟨by positivity, Nat.cast_inv_le_one _⟩
  rw [Node.excess, ite_eq_left (mem_range.1 hj)]
  --> ⊢ … ≤ ulps (up_above (up_mode_excess S.job e (3 + s) j / ↑(up_job_zoom S.job))) * ulps₂ (r j)
  refine mul_le_mul_of_nonneg (le_ulps_above ?_) (h j) p (by unfold ulps₂; /-> ⊢ 0 ≤ ↑(r j) / (2 ^ 23) ^ 2 -/ positivity)
  --> ⊢ 0 < up_above (up_mode_excess S.job e (3 + s) j / ↑(up_job_zoom S.job))
  rw [up_above, ite_eq_left (by linarith [abs_of_nonneg p])]
  --> ⊢ 0 < up_round 30 (|up_mode_excess S.job e (3 + s) j / ↑(up_job_zoom S.job)| * 8388608) + 1
  exact Nat.succ_pos _

/-- The product `X`. -/
noncomputable abbrev product (s t : ℕ) : Orbital →L[ℂ] Orbital :=
  star (amplitude (S.sea 0 s) fun z => conj (S.kick 0 s z)) * amplitude (S.sea 0 s) (S.kick 1 t)

section Product

variable (hs : s < 2) (ht : t < 2) (same : S.sea 1 t = S.sea 0 s)
  (hc : IsWeakKick (S.sea 0 s) fun z => conj (S.kick 0 s z))
include hs ht same

theorem rssLe_modes :
    RssLe (range (S.rank (2 + s) (useParticles + t)) ×ˢ range (S.rank t (useParticles + s)))
      (fun p => ‖pairing (S.mode 0 s p.1) (particle (S.sea 0 s) (S.kick 1 t) (S.hole 1 t) p.2) -
        lanesValue ((S.panel (roleParticles + s) t).word p.1 p.2) / up_job_zoom S.job‖)
      (ulps (S.panel (roleParticles + s) t).drift) :=
  (show (S.panel (roleParticles + s) t).zoom = up_job_zoom S.job by interval_cases s <;> rfl) ▸
    same ▸ (S.holds_modes hs ht same).2

include hc

/-- The overlaps of the leading modes improve the plain bound on `‖AᵀB‖₂`. -/
theorem le_productSquare
    (h : hsNorm (S.product s t) ^ 2 ≤ up_square (S.index 0) s * up_square (S.index 1) t) :
    hsNorm (S.product s t) ^ 2 ≤ ulps (S.productSquare s t) := by
  obtain ⟨⟨_, A⟩, _, B⟩ :=
    And.intro (S.keeps 0 s (2 + s) (useParticles + t)) (S.keeps 1 t t (useParticles + s))
  --> w✝¹ : Space → ℝ;  A : S.Keeps 0 s (S.rank (2 + s) (3 + t)) w✝¹ (up_job_tail S.job (2 + s) (3 + t))
  --> w✝ : Space → ℝ;  B : S.Keeps 1 t (S.rank t (3 + s)) w✝ (up_job_tail S.job t (3 + s))
  have key := A.hsNorm_sq_le (same ▸ B.1) hc
    (same ▸ (isTransported_amplitude _ (S.weak 1 t)).hsLe ((S.solved 1).pairs t ht))
  simp only [S.mode_excess_eq (2 + s) _ 0 s, S.mode_excess_eq t _ 1 t] at key
  refine min_rec' (_ ≤ ulps ·) (h.trans (S.le_link_limit s t linkSquare))
    (key.trans (add_le_ulps (S.le_link_limit s t linkRest) (le_ulps_of_le_ulps₂ ?_)))
  simp only [ulps₂_squared, ulps_add, mul_sum, ← sum_product', ← mul_assoc]
  refine (S.rssLe_modes hs ht same).sum_mul_sq_le
    (fun _ => unitInterval.mul_mem modeExcess_mem modeExcess_mem)
    (sqrt_le_ulps (le_of_eq_of_le ?_ (S.sum_le_weighed_excess fun _ =>
      S.sum_le_weighed_excess fun _ => norm_lanesValue_sq.le)))
  simp only [mul_sum, ← sum_product', norm_div, Complex.norm_natCast]
  exact sum_congr rfl fun _ _ => by ring

/-- The second term of `log det(1 + X)`, from the modes' overlaps and a bound on `‖X‖₂`. -/
theorem inDisc_quadratic (h : hsNorm (S.product s t) ^ 2 ≤ ulps L) :
    InDisc (-2⁻¹ * trace (S.product s t * S.product s t)) (S.quadratic s t L) := by
  obtain ⟨⟨_, A⟩, _, B⟩ :=
    And.intro (S.keeps 0 s (2 + s) (useHoles + t)) (S.keeps 1 t t (useHoles + s))
  --> w✝¹ : Space → ℝ;  A : S.Keeps 0 s (S.rank (2 + s) (5 + t)) w✝¹ (up_job_tail S.job (2 + s) (5 + t))
  --> w✝ : Space → ℝ;  B : S.Keeps 1 t (S.rank t (5 + s)) w✝ (up_job_tail S.job t (5 + s))
  refine Panel.inDisc_quadratic (X := S.product s t) (((B.isHS _).mul_right _).mul_left _)
    A.orthonormal B.orthonormal.bar h
    (((S.rssLe_modes hs ht same).subset
      (product_subset_product (range_mono ((S.ranks_le (2 + s)).2.2.2.2.1 t ht))
        (range_mono ((S.ranks_le t).2.2.2.2.1 s hs)))).norm_le fun p _ => ?_) ?_
    (by interval_cases s <;> rfl)
  --> p : ℕ × ℕ;  x✝ : p ∈ range (S.rank (2 + s) (5 + t)) ×ˢ range (S.rank t (5 + s))
  --> ⊢ ‖inner ℂ (S.hole 0 s p.1) ((S.product s t) (bar (S.hole 1 t p.2))) - lanesValue ((S.panel (14 + s) t).word p.1 p.2) / ↑(up_job_zoom S.job)‖ ≤ ‖pairing (S.mode 0 s p.1) (particle (S.sea 0 s) (S.kick 1 t) (S.hole 1 t) p.2) - lanesValue ((S.panel (14 + s) t).word p.1 p.2) / ↑(up_job_zoom S.job)‖
  · rw [mul_apply_eq_comp, star_amplitude_conj A.1.1 hc fermiProj_amplitude,
      ← bar_bar (S.hole 0 ..), ← pairing_eq_inner, pairing_comm, pairing_returned, pairing_comm]
    --> ⊢ ‖pairing ((amplitude (↑(S.sea 0 s)) (S.kick 0 s)) (bar (S.hole 0 s p.1))) ((amplitude (↑(S.sea 0 s)) (S.kick 1 t)) (bar (S.hole 1 t p.2))) - …‖ ≤ …
    rfl
  --> ⊢ (S.panel (16 + s) t).Holds (S.rank (2 + s) (5 + t)) (S.rank t (5 + s)) fun i j => inner ℂ (bar (S.hole 1 t j)) (S.hole 0 s i)
  · simpa only [← pairing_eq_inner, pairing_comm (S.hole 1 ..)] using S.holds_holes hs ht

end Product

/-- **The checker encloses the logarithm in a sea.** Inverting a dipole conjugates its kick, so
`IsLocal.exists_jointLog` applies. -/
theorem hasLog_sea (τ s t : ℕ) [S.Has τ] (h : s < 2 ∧ t < 2 ∧ τ = (s + t) % 2 := by omega) :
    S.HasLog s t (S.logarithm s t) := by
  obtain ⟨same, _⟩ := And.intro (S.sea_eq τ s t) (S.has_of τ (s + t))
  --> same : S.sea 1 t = S.sea 0 s;  right✝ : S.Has (s + t)
  obtain ⟨hs, ht, -⟩ := h
  --> hs : s < 2;  ht : t < 2
  have lt {p s} (hp : p < 2) (hs : s < 2) : up_amplitude (S.index p) s < 1 := by
    have := (S.entry_ready (2 - 2 * p + s)).2.2.1
    --> this : up_amplitude (S.index ((2 - 2 * p + s) / 2)) 0 + up_amplitude (S.index (1 - (2 - 2 * p + s) / 2)) ((2 - 2 * p + s) % 2) < 1
    rw [show 1 - (2 - 2 * p + s) / 2 = p by omega, show (2 - 2 * p + s) % 2 = s by omega] at this
    --> this : up_amplitude (S.index ((2 - 2 * p + s) / 2)) 0 + up_amplitude (S.index p) s < 1
    exact lt_of_add_lt_of_nonneg_right this (S.gentle _ 0).nonneg
  have L := (((S.solved 0).isLocal s hs).move
    (LinearIsometryEquiv.neg ℝ).toAffineIsometryEquiv.symm).move (S.motion 0)
  -- The first kick belongs to the bra, so we need its conjugate.
  have mirror (a x) : kickOf S.J a s (-x) = conj (kickOf S.J a s x) := by
    have e (y) : S.J s (-x - onAxis y) = S.J s (x - onAxis (-y)) :=
      (S.central s (by omega)).2 _ _ (by rw [← norm_neg]; /-> y : ℝ  ⊢ ‖-(-x - onAxis y)‖ = ‖x - onAxis (-y)‖ -/ simp [onAxis, PiLp.single_neg, add_comm])
    simp only [kickOf, dipoleKick, conj_cis, upright, e, neg_div, neg_neg, neg_sub]
  simp only [AffineIsometryEquiv.symm_symm, LinearIsometryEquiv.coe_toAffineIsometryEquiv,
    LinearIsometryEquiv.coe_neg, mirror] at L
  have L' := ((S.solved 1).isLocal t ht).move (S.motion 1)
  simp only [same] at L'
  --> L' : IsLocal (S.sea 0 s) (fun x => kickOf S.J (S.index 1) t ((AffineIsometryEquiv.symm (S.motion 1)) x)) (fun x => S.F (up_field (S.index 1) t) ((AffineIsometryEquiv.symm (S.motion 1)) x)) (fun x => S.F (up_density (S.index 1) t) ((AffineIsometryEquiv.symm (S.motion 1)) x)) (up_amplitude (S.index 1) t) (up_square (S.index 1) t) (up_nonlocal (S.index 1) t) (up_field_size (S.index 1) t) (up_density_error (S.index 1) t)
  obtain ⟨K, δ, e, p, q, le⟩ := L.exists_jointLog L' (z := S.wakes s t) (μ := up_job_miss S.job s t)
    ((mul_le_of_le_one_right (S.gentle 0 s).nonneg (lt one_lt_two ht).le).trans_lt
      (lt two_pos hs)) <| by
        simp only [wakes, up_job_wakes, up_job_miss, max_lt_iff]
        split_ifs with h
        --> h : up_job_dipole S.job 0 < up_wake_shells ∧ up_job_dipole S.job 1 < up_wake_shells  ⊢ (long)
        · have := S.hasWakes _ h.1 s hs _ h.2 t ht (S.motion 0) (S.motion 1)
          simp only [← mirror, same] at this ⊢
          exact this
        --> h : ¬(up_job_dipole S.job 0 < up_wake_shells ∧ up_job_dipole S.job 1 < up_wake_shells)  ⊢ (long)
        · rw [sum_range_zero, sub_zero]
          exact norm_hsInner_le_of_le L.nonlocal L'.nonlocal
  --> K δ : ℂ
  --> le : hsNorm (star (amplitude ↑(seasOf (S.index 0) s) fun x => (starRingEnd ℂ) (kickOf S.J (S.index 0) s ((AffineIsometryEquiv.symm (S.motion 0)) x))) * amplitude ↑(seasOf (S.index 0) s) fun x => kickOf S.J (S.index 1) t ((AffineIsometryEquiv.symm (S.motion 1)) x)) ^ 2 ≤ up_square (S.index 0) s * up_square (S.index 1) t
  simp only [Complex.conj_conj, (S.solved 0).mirror s hs] at e p
  simp only [HasLog, jointKick, meanKick, dipoleKick_ends, hs, ht, ite_true, same]
  --> ⊢ ∃ L, InDisc L (S.logarithm s t) ∧ (seaDet ↑(S.sea 0 s) fun z => S.kick 0 s z * S.kick 1 t z) = seaDet (↑(S.sea 0 s)) (S.kick 0 s) * Complex.exp L * seaDet (↑(S.sea 0 s)) (S.kick 1 t)
  replace p := p.trans (S.le_link_limit s t linkLinear)
  -- The checker either computes the term `tr X²`, or only bounds it.
  --> p : ‖K - (((∫ (t_1 : Space), S.F (up_field (S.index 0) s) ((AffineIsometryEquiv.symm (S.motion 0)) t_1) * S.F (up_density (S.index 1) t) ((AffineIsometryEquiv.symm (S.motion 1)) t_1)) + ∫ (t_1 : Space), S.F (up_density (S.index 0) s) ((AffineIsometryEquiv.symm (S.motion 0)) t_1) * S.F (up_field (S.index 1) t) ((AffineIsometryEquiv.symm (S.motion 1)) t_1)) + S.wakes s t)‖ ≤ ulps (up_link_limit S.job s t 3)
  refine ⟨_, ?_, e⟩
  --> ⊢ InDisc (K - δ) (S.logarithm s t)
  simp only [Node.logarithm, Node.provided_eq]
  --> ⊢ InDisc (K - δ) (if 0 < S.rank t (3 + s) then up_disc_widen (up_disc_add (S.scalar 2 ((s + t) % 2) s) (S.quadratic s t (S.productSquare s t))) (up_link_limit S.job s t 3 + up_times (up_link_limit S.job s t 0) (S.productSquare s t)) else up_disc_widen (S.scalar 2 ((s + t) % 2) s) (up_link_limit S.job s t 3 + up_times (up_link_limit S.job s t 4) (up_link_limit S.job s t 1)))
  split_ifs
  --> h✝ : 0 < S.rank t (3 + s)  ⊢ InDisc (K - δ) (up_disc_widen … …)
  · replace le := S.le_productSquare hs ht same L.weak le
    --> le : hsNorm (S.product s t) ^ 2 ≤ ulps (S.productSquare s t)
    refine ((S.inDisc_localLog hs ht).add (S.inDisc_quadratic hs ht same L.weak le)).widen
      (le_of_eq_of_le (congrArg _ ?_) ((norm_sub_le _ _).trans (add_le_ulps p
        (q.2.trans ((mul_le_ulps (S.le_link_limit s t linkCubic) le (sq_nonneg _)).trans_eq' ?_)))))
    · rw [sq, neg_mul, inv_mul_eq_div, ← sub_eq_add_neg]
      exact sub_sub_sub_comm ..
    · exact (mul_comm ..).trans (mul_div_assoc ..).symm
  --> h✝ : ¬0 < S.rank t (3 + s)  ⊢ InDisc (K - δ) (up_disc_widen (S.scalar 2 ((s + t) % 2) s) …)
  · refine (S.inDisc_localLog hs ht).widen ?_
    --> ⊢ ‖K - δ - S.localLog s t‖ ≤ ulps …
    rw [sub_right_comm]
    --> ⊢ ‖K - S.localLog s t - δ‖ ≤ …
    rw [← one_div_mul_eq_div] at q
    exact (norm_sub_le _ _).trans (add_le_ulps p (q.1.trans
      (mul_le_ulps (S.le_link_limit s t linkQuadratic) (le.trans (S.le_link_limit s t linkSquare))
        (sq_nonneg _))))

/-- The meter is Gaussian, so its logarithm is the noise. -/
theorem hasLog_meter : S.HasLog 2 2 S.meter :=
  ⟨_, (S.inDisc_link (by omega)).widen S.phases.2,
    (jointKick_meter ..).trans (congrArg _ (congrFun (meanKick_congr (by simp)) _))⟩

end Scene

end Jellium.TwoSided

end Jellium.Upper.TwoSided.Logarithm

section Jellium.Upper.TwoSided.Sketches

/-!
# The five vectors of an entry

Let `u` and `v` be the own kick and the other one, `A` and `B` their amplitudes, and `h` a dressed
hole. The formulas of `Returns` need the source `F = (v⁻¹ - α) u h`, and

* the *particle* `B h`, and its *surplus* over Born's approximation;
* its *echo* `Aᵀ B h`;
* the *feed* `A F` and the *reply* `Bᵀ F`.

We sketch each of them. The definitions repeat local functions of `up_job_bound`.
-/

open MeasureTheory Finset Jellium.Kick Jellium.Math Numerics Jellium.Dipoles
open scoped Shortcuts ComplexConjugate ComplexInnerProductSpace

namespace Jellium.TwoSided

variable {a e j k m n r s v w : ℕ} {g : Orbital}

theorem norm_mean_word_le : ‖lanesValue (up_mean w)‖ ≤ 0.49 := by
  have : up_lanes_square (up_mean w) ≤ 0xf0000000000 := by
    unfold up_mean
    --> ⊢ up_lanes_square (if up_lanes_square w ≤ 16492674416640 then w else 144115188344291328) ≤ 16492674416640
    split_ifs with h
    --> h : up_lanes_square w ≤ 16492674416640  ⊢ up_lanes_square w ≤ 16492674416640
    exacts [h, by decide]
  refine le_of_sq_le_sq ?_ (by norm_num)
  --> ⊢ ‖lanesValue (up_mean w)‖ ^ 2 ≤ 0.49 ^ 2
  grw [norm_lanesValue_sq, ulps₂, this]
  --> ⊢ ↑16492674416640 / (2 ^ 23) ^ 2 ≤ 0.49 ^ 2
  norm_num

/-- Whatever number we subtract from a kick, the norm of the source needs only one overlap. -/
theorem norm_sq_le_spread {u : Space → ℂ} (hu : IsKick u) (hg : ‖g‖ ^ 2 ≤ ulps a)
    (h : ‖-⟪g, jolt u g⟫ / 2 - lanesValue w‖ ≤ ulps r) :
    ‖jolt u g + (2 * lanesValue m) • g‖ ^ 2 ≤ ulps₂ (up_spread m a w r) := by
  unfold up_spread
  --> ⊢ … ≤ ulps₂ (have factor := up_disc (1082130432 - 2 * up_lanes_re m) (2 * up_lanes_im m) 536870912 0; 4 * (a * (up_lanes_square m / 8388608 + 1) + 1024 * up_product_top w r factor - 2251799813685248))
  extract_lets factor
  --> factor : ℕ  ⊢ … ≤ ulps₂ (4 * …)
  have : InDisc (1 - conj (2 * lanesValue m)) factor := by
    refine inDisc_disc (norm_sub_gridPoint_le (v := 0) (w := 0) ?_ ?_) <;>
      simp [lanesValue, gridPoint,
        show 2 * up_lanes_re m ≤ 0x40800000 by unfold up_lanes_re; omega] <;> ring
  have p := this.re_mul_le h
  --> p : (-⟪g, (jolt u) g⟫ / 2 * (1 - (starRingEnd ℂ) (2 * lanesValue m))).re ≤ ↑(up_product_top w r factor) / 68719476736 - 32
  have q := mul_le_mul hg (le_ulps_of_le_ulps₂ (@norm_lanesValue_sq m).le) (sq_nonneg _) ulps_nonneg
  --> q : ‖g‖ ^ 2 * ‖lanesValue m‖ ^ 2 ≤ ulps a * ulps (up_lanes_square m / 8388608 + 1)
  grw [norm_jolt_add_sq_le hu, ulps₂, Nat.cast_mul, ← sub_le_cast_sub]
  --> ⊢ ‖2 * lanesValue m‖ ^ 2 * ‖g‖ ^ 2 - 2 * (⟪g, (jolt u) g⟫ * (1 - (starRingEnd ℂ) (2 * lanesValue m))).re ≤ ↑4 * (↑(… + 1024 * up_product_top w r factor) - ↑2251799813685248) / (2 ^ 23) ^ 2
  rw [div_mul_eq_mul_div, Complex.div_ofNat_re, neg_mul, Complex.neg_re] at p
  --> p : -(⟪g, (jolt u) g⟫ * …).re / 2 ≤ …
  push_cast [ulps, norm_mul, Complex.norm_ofNat] at q ⊢
  --> q : ‖g‖ ^ 2 * ‖lanesValue m‖ ^ 2 ≤ ↑a / 2 ^ 23 * ((↑(up_lanes_square m / 8388608) + 1) / 2 ^ 23)
  --> ⊢ (2 * ‖lanesValue m‖) ^ 2 * ‖g‖ ^ 2 - … ≤ 4 * (↑a * (↑(up_lanes_square m / 8388608) + 1) + 1024 * ↑(up_product_top w r factor) - 2251799813685248) / (2 ^ 23) ^ 2
  linarith

/-- Half of `v`, plus `m` times `w`. -/
noncomputable def lanesBlend (m v w : ℕ) : ℕ :=
  up_lanes_total 2 (lanesCross 0x200000010400000 v + lanesCross m w)

/-- How the errors of two words enter their blend. -/
theorem norm_sub_blend_le (hm : ‖lanesValue m‖ ≤ 0.49) (hv : ‖lanesValue v‖ < 32)
    (hw : ‖lanesValue w‖ < 32) (x y : ℂ) (k : ℕ) :
    ‖x + 2 * lanesValue m * y - lanesValue (lanesBlend m v w) / k‖ ≤
      ‖x - lanesValue v / (2 * k : ℕ)‖ + ‖2 * lanesValue m‖ * ‖y - lanesValue w / (2 * k : ℕ)‖ +
        ulps 2 / k := by
  have half : lanesValue 0x200000010400000 = 2⁻¹ := by
    norm_num [lanesValue, up_lanes_re, up_lanes_im, gridPoint, Complex.ext_iff]
  have := norm_sub_crosses_le (n := 2) (m := 0xff00000)
    (fun | 0 => 0x200000010400000 | _ => m) fun | 0 => v | _ => w
  simp only [sum_range_succ, sum_range_zero, zero_add, half, norm_mul] at this
  --> this : ‖2⁻¹‖ * ‖lanesValue v‖ + ‖lanesValue m‖ * ‖lanesValue w‖ ≤ ulps 267386880 → ‖2⁻¹ * lanesValue v + lanesValue m * lanesValue w - lanesValue (up_lanes_total 2 (lanesCross 144115188348485632 v + lanesCross m w))‖ ≤ ulps (if 267386880 + 2 < 268435456 then 2 else 3 * (267386880 + 2))
  refine le_of_eq_of_le (congrArg _ ?_)
    (norm_add_le_of_le (norm_add_le_of_le le_rfl (norm_mul_le ..))
      ((norm_div _ _).trans_le ((congrArg _ (Complex.norm_natCast k)).trans_le
        (div_le_div_of_nonneg_right (this (by grw [hm, hv, hw]; norm_num [ulps])) k.cast_nonneg))))
  --> ⊢ … = x - lanesValue v / ↑(2 * k) + 2 * lanesValue m * (y - lanesValue w / ↑(2 * k)) + (2⁻¹ * lanesValue v + lanesValue m * lanesValue w - lanesValue (up_lanes_total 2 (lanesCross 144115188348485632 v + lanesCross m w))) / ↑k
  push_cast [lanesBlend]
  --> ⊢ x + 2 * lanesValue m * y - … / ↑k = x - lanesValue v / (2 * ↑k) + 2 * lanesValue m * (y - lanesValue w / (2 * ↑k)) + (2⁻¹ * lanesValue v + lanesValue m * lanesValue w - lanesValue (up_lanes_total 2 (lanesCross 144115188348485632 v + lanesCross m w))) / ↑k
  ring

/-- The rounding of the value of a mode at an end of its own dipole. -/
theorem norm_sub_mode_end_le {z : ℂ} (hj : j < up_mode_count a 0) (h : ‖z‖ ≤ 1)
    (hz : z = ⟨up_mode_dot a j 0, -up_mode_dot a j 1⟩) :
    ‖z - lanesValue (up_mode_end a j) / 2‖ ≤ ulps 1 := by
  have key {x : ℝ} (h : |x| ≤ 1) := up_round_spec (k := 29) (y := 0x1000000 * x + 0x10000000)
    (by linarith [abs_le.1 h]) (by linarith [abs_le.1 h])
  --> key : ∀ {x : ℝ}, |x| ≤ 1 → up_round 29 (16777216 * x + 268435456) < 2 ^ 29 ∧ |↑(up_round 29 (16777216 * x + 268435456)) - (16777216 * x + 268435456)| ≤ 1
  obtain ⟨p, q⟩ := key (z.abs_re_le_norm.trans h)
  --> p : up_round 29 (16777216 * z.re + 268435456) < 2 ^ 29
  --> q : |↑(up_round 29 (16777216 * z.re + 268435456)) - (16777216 * z.re + 268435456)| ≤ 1
  obtain ⟨p', q'⟩ := key (z.abs_im_le_norm.trans h)
  --> p' : up_round 29 (16777216 * z.im + 268435456) < 2 ^ 29
  --> q' : |↑(up_round 29 (16777216 * z.im + 268435456)) - (16777216 * z.im + 268435456)| ≤ 1
  have lanes {a b : ℕ} (_ : a < 2 ^ 29) (_ : b < 2 ^ 29) :
      up_lanes_re (a + 0x20000000 * b) = a ∧ up_lanes_im (a + 0x20000000 * b) = b := by
    unfold up_lanes_re up_lanes_im
    --> ⊢ (a + 536870912 * b) % 536870912 = a ∧ (a + 536870912 * b) / 536870912 % 536870912 = b
    omega
  rw [sub_div' two_ne_zero, norm_div, Complex.norm_two, div_le_iff₀ two_pos, mul_two (ulps 1),
    ← ulps_add, up_mode_end, ite_eq_left hj, lanesValue]
  --> ⊢ ‖z * 2 - gridPoint (up_lanes_re ((fun x => up_round 29 (16777216 * x + 268435456)) (up_mode_dot a j 0) + 536870912 * (fun x => up_round 29 (16777216 * x + 268435456)) (-up_mode_dot a j 1))) (up_lanes_im ((fun x => up_round 29 (16777216 * x + 268435456)) (up_mode_dot a j 0) + 536870912 * (fun x => up_round 29 (16777216 * x + 268435456)) (-up_mode_dot a j 1))) 268435456‖ ≤ ulps (1 + 1)
  subst hz
  --> h : ‖{ re := up_mode_dot a j 0, im := -up_mode_dot a j 1 }‖ ≤ 1
  --> p : up_round 29 (16777216 * { re := up_mode_dot a j 0, im := -up_mode_dot a j 1 }.re + 268435456) < 2 ^ 29
  --> q : |↑(up_round 29 (16777216 * { re := up_mode_dot a j 0, im := -up_mode_dot a j 1 }.re + 268435456)) - (16777216 * { re := up_mode_dot a j 0, im := -up_mode_dot a j 1 }.re + 268435456)| ≤ 1
  --> p' : up_round 29 (16777216 * { re := up_mode_dot a j 0, im := -up_mode_dot a j 1 }.im + 268435456) < 2 ^ 29
  --> q' : |↑(up_round 29 (16777216 * { re := up_mode_dot a j 0, im := -up_mode_dot a j 1 }.im + 268435456)) - (16777216 * { re := up_mode_dot a j 0, im := -up_mode_dot a j 1 }.im + 268435456)| ≤ 1
  --> ⊢ ‖{ re := up_mode_dot a j 0, im := -up_mode_dot a j 1 } * 2 - …‖ ≤ ulps (1 + 1)
  simp only [lanes p p']
  --> ⊢ ‖… - gridPoint (up_round 29 (16777216 * up_mode_dot a j 0 + 268435456)) (up_round 29 (16777216 * -up_mode_dot a j 1 + 268435456)) 268435456‖ ≤ ulps (1 + 1)
  refine norm_sub_gridPoint_le ?_ ?_ <;>
    push_cast [mul_two, Complex.add_re, Complex.add_im, abs_le] at q q' ⊢ <;>
    constructor <;> linarith

namespace Node

variable (X : Node) (e s : ℕ)

/-- A bound on what the modes leave out of the particle from the bare hole at the end `s`. -/
noncomputable def leftOut : ℕ :=
  up_left_out s (X.value (X.origin (4 * roleTail + e)))
    (X.provided e (2 * X.radius (X.origin (4 * roleTail + e)) + X.limit e limTailError))

/-- The sketch of the particle from the dressed hole there. Near the other dipole, the modes see
nearly all of that hole, and the second bound on the tail is the better one. -/
noncomputable def particle : Sketch :=
  let n := up_role_columns X.job (roleHole + s) e
  weighedSketch (X.weight (1 - e / 2) (e % 2)) (X.words (roleHole + s) e) n
    (X.provided e <| min (X.leftOut e s + X.limit e limDressing) (up_times (X.limit e limKeptTail)
      (up_root (remainder (X.words (roleHole + s) e)
        (X.radii (roleHole + s) e) n (0x800000 * X.limit e limHoleSquare)))))
    (straying (X.weight (1 - e / 2) (e % 2)) (X.radii (roleHole + s) e) n)

/-- The sketch of the particle, with only the modes of one use. -/
noncomputable def part (use : ℕ) : Sketch := (X.particle e s).cut (X.rank e use)

/-- The sketch of the particle's surplus. -/
noncomputable def surplus (use : ℕ) : Sketch :=
  .cut (weighedSketch (X.weight (1 - e / 2) 2) (X.words (roleHole + s) e) (X.rank e useSurplusNorm)
    0 (up_times (X.limit e limKick) (X.part e s useSurplusNorm).rest)) (X.rank e use)

/-- The overlaps of the particle's first terms with the own particles. -/
noncomputable def echoes : Column :=
  ⟨up_job_zoom X.job, fun i =>
    if i < up_echoes X.job e s then
      ((X.matrix e 0 (e / 2) (1 - e / 2)).image (X.part e s useParticles).1 (up_job_zoom X.job)
        (X.rank e useParticles)).word i
    else 0⟩

/-- The drift of the `echoes`. -/
noncomputable def echoDrift : ℕ :=
  let M := X.matrix e 0 (e / 2) (1 - e / 2)
  up_image_drift (up_job_zoom X.job) (up_echoes X.job e s) (X.rank e useParticles)
    ((X.part e s useParticles).length (X.rank e useParticles)) M.size M.drift

/-- What the own particles leave unseen of the particle's first terms. -/
noncomputable def unseen : ℕ :=
  (X.echoes e s).unseen (X.weight (e / 2) 0) (up_echoes X.job e s)
    (X.part e s useParticles).square (X.echoDrift e s)

/-- The sketch of the echo. -/
noncomputable def echo : Sketch :=
  ((X.echoes e s).sketch (up_echoes X.job e s) (up_times (X.limit e limEchoTail) (X.unseen e s))
    (up_times (X.limit e limAmplitude) (X.part e s useParticles).rest + X.echoDrift e s)).cut
    (up_own_rank X.job e useHoles)

/-- The word for `(1 - α) / 2`. -/
noncomputable def mean : ℕ := up_mean (X.value (X.origin (4 * roleHalo + e)))

/-- A bound on the square of the source. -/
noncomputable def spread : ℕ :=
  up_spread (X.mean e) (X.limit e limHoleSquare) (X.value (X.origin (4 * roleHalo + e)))
    (X.radius (X.origin (4 * roleHalo + e)))

/-- The overlaps of the source with the own holes. -/
noncomputable def feeds (i : ℕ) : ℕ :=
  lanesBlend (X.mean e) (X.words roleFeed e i) (up_mode_end (X.index (e / 2)) i)

/-- The errors of the `feeds`. -/
noncomputable def feedError (i : ℕ) : ℕ := X.radii roleFeed e i / 2 + 4 + X.limit e limResidual

/-- The overlaps of the source with the other dipole's particles. -/
noncomputable def replies : Column :=
  ⟨up_job_zoom X.job,
    fun j => lanesBlend (X.mean e) (X.words roleRecoil e j) (X.words roleJolt e j)⟩

/-- The drift of the `replies`. -/
noncomputable def replyDrift : ℕ :=
  (X.panel roleRecoil e).drift +
    up_times (up_root (4 * up_lanes_square (X.mean e))) (X.panel roleJolt e).drift +
    up_root (up_mass (up_job_zoom X.job) (X.rank e useReply * up_squared 2))

/-- What the `feeds` and the `replies` leave unseen of the source. -/
noncomputable def dark : ℕ :=
  (X.replies e).unseen (X.weight (1 - e / 2) (e % 2)) (X.rank e useReply)
    (remainder (X.feeds e) (X.feedError e) (up_role_columns X.job roleFeed e) (X.spread e))
    (X.replyDrift e)

/-- The sketch of the feed, with as many terms as the particle has echoes. -/
noncomputable def feed : Sketch :=
  let n := up_role_columns X.job roleFeed e
  (weighedSketch (X.weight (e / 2) 0) (X.feeds e) n (up_times (X.limit e limFeedTail) (X.dark e))
    (straying (X.weight (e / 2) 0) (X.feedError e) n)).cut (up_echoes X.job e 0)

/-- The sketch of the reply. -/
noncomputable def reply : Sketch :=
  ((X.replies e).sketch (X.rank e useReply) (up_times (X.limit e limReplyTail) (X.dark e))
    (X.replyDrift e)).cut (X.rank e useHoles)

end Node

namespace Scene

attribute [local irreducible] up_root up_squared up_times up_above pairing Node.value Node.radius
  dressed

variable (S : Scene)

/-! ### The particle, its surplus and its echo -/

/-- `roleTail` bounds the rest for a bare hole, or the whole particle if there are no modes. -/
theorem expands_made (he : e < 4) (hs : s < 2) [S.Has e] :
    Expands (S.mode (1 - e / 2) (e % 2)) (ulps <| S.weight (1 - e / 2) (e % 2) ·) (S.rank e useKept)
      (S.made e s) (fun j => pairing (S.hole (1 - e / 2) (e % 2) j) (S.dressed (e / 2) s))
      (ulps (S.leftOut e s + S.limit e limDressing)) 0 := by
  obtain ⟨τ, K, H⟩ := S.exists_keeps e useKept
  --> τ : Space → ℝ;  K : S.Keeps (1 - e / 2) (e % 2) (S.rank e 0) τ (up_job_tail S.job e 0)
  --> H : ∀ [S.Has e], ∀ s < 2, have k := up_job_level S.job e 0; have w := S.meet (e / 2) (up_point (S.index (e / 2)) k) (up_tail (S.index (1 - e / 2)) (e % 2) k); (if k = 0 then ‖S.made e s‖ ^ 2 else τ (S.point (e / 2) s)) ≤ (if s = 0 then w.re - w.im else w.re + w.im) + up_tail_error (S.index (1 - e / 2)) (e % 2) k
  have p := (Complex.re_le_norm _).trans (S.norm_tail_sub_le he)
  --> p : (S.meet (e / 2) (up_point (S.index (e / 2)) (up_job_level S.job e 0)) (up_tail (S.index (1 - e / 2)) (e % 2) (up_job_level S.job e 0)) - lanesValue (S.value (S.origin (4 * 5 + e))) / 16).re ≤ ulps (S.radius (S.origin (4 * 5 + e))) / 16
  have q := abs_le.1 ((Complex.abs_im_le_norm _).trans (S.norm_tail_sub_le he))
  have r := S.le_limit e limTailError (hx := by rw [up_job_constant, ite_eq_left rfl])
  --> r : 16 * up_tail_error (up_job_dipole S.job (1 - e / 2)) (e % 2) (up_job_level S.job e 0) ≤ ulps (S.limit e 0)
  simp only [lanesValue, gridPoint, ulps, Complex.sub_re, Complex.sub_im, Complex.div_ofNat_re,
    Complex.div_ofNat_im, Nat.cast_ofNat] at p q r
  --> r : … ≤ ↑(S.limit e 0) / 2 ^ 23
  --> p : (S.meet (e / 2) … …).re - (↑(up_lanes_re (S.value (S.origin (4 * 5 + e)))) - 268435456) / 2 ^ 23 / 16 ≤ ↑(S.radius (S.origin (4 * 5 + e))) / 2 ^ 23 / 16
  have tail := add_le_ulps (a := S.leftOut e s)
    (sqrt_le_ulps ((H s hs).trans (by
      split_ifs <;> grw [S.provided_eq, Nat.cast_mul, ← sub_le_cast_sub] <;>
        push_cast <;> linarith)))
    (S.le_limit e limDressing (hx := rfl))
  --> tail : √(if up_job_level S.job e 0 = 0 then ‖S.made e s‖ ^ 2 else τ (S.point (e / 2) s)) + up_job_constant S.job e 4 ≤ ulps (S.leftOut e s + S.limit e 4)
  by_cases k : up_job_level S.job e useKept = 0 <;> simp [up_job_constant, k] at tail
  --> k : up_job_level S.job e 0 = 0;  tail : ‖S.made e s‖ ≤ ulps (S.leftOut e s + S.limit e 4)
  · refine IsRest.expands ⟨ulps_nonneg, fun z c => ?_⟩
    --> z : ℂ;  c : ℕ → ℂ
    --> ⊢ ‖z • (S.made e s - ∑ j ∈ range (S.rank e 0), … • S.mode (1 - e / 2) (e % 2) j) + ∑ j ∈ range (S.rank e 0), c j • S.mode (1 - e / 2) (e % 2) j‖ ^ 2 ≤ ‖z‖ ^ 2 * ulps (S.leftOut e s + S.limit e 4) ^ 2 + ∑ j ∈ range (S.rank e 0), ulps (S.weight (1 - e / 2) (e % 2) j) * ‖c j‖ ^ 2
    grw [← tail]
    --> ⊢ … ≤ ‖z‖ ^ 2 * ‖S.made e s‖ ^ 2 + …
    simp [Node.rank, up_job_rank, up_rank, up_modes, k, norm_smul, mul_pow]
  --> k : ¬up_job_level S.job e 0 = 0
  --> tail : √(τ (S.point (e / 2) s)) + up_job_tail S.job e 0 * up_dressing (up_job_dipole S.job (e / 2)) ≤ ulps (S.leftOut e s + S.limit e 4)
  · rw [made, ← S.entry_sea e]
    --> ⊢ Expands (S.mode (1 - e / 2) (e % 2)) … (S.rank e 0) ((amplitude (↑(S.sea (1 - e / 2) (e % 2))) (S.kick (1 - e / 2) (e % 2))) (S.dressed (e / 2) s)) … … 0
    exact K.rounded.expands_of_isNear (S.entry_sea e ▸ (S.isNear (e / 2) s).1) tail

/-- A direct entry beyond the first order needs only one end, but the exchange needs both. -/
theorem columns_eq (e s : ℕ) (h : s < 2 ∧ (s = 0 ∨ e % 2 = 0 ∨ S.rank e useReply = 0) := by omega) :
    up_role_columns S.job (roleHole + s) e = S.rank e useKept := by
  obtain ⟨hs, h⟩ := h
  --> hs : s < 2;  h : s = 0 ∨ e % 2 = 0 ∨ S.rank e 1 = 0
  interval_cases s <;> grind [up_role_columns]

/-- The particle from a dressed hole, in the modes of the other dipole. -/
theorem describes_particle (e s : ℕ) [S.Has e]
    (h : e < 4 ∧ s < 2 ∧ (s = 0 ∨ e % 2 = 0 ∨ S.rank e useReply = 0) := by omega) :
    (S.particle e s).Describes (S.mode (1 - e / 2) (e % 2)) (ulps <| S.weight (1 - e / 2) (e % 2) ·)
      (S.made e s) := by
  obtain ⟨⟨τ, K, -⟩, tail⟩ := And.intro (S.exists_keeps e useKept) (S.expands_made h.1 h.2.1)
  --> tail : Expands (S.mode (1 - e / 2) (e % 2)) (fun x => ulps (S.weight (1 - e / 2) (e % 2) x)) (S.rank e 0) (S.made e s) (fun j => pairing (S.hole (1 - e / 2) (e % 2) j) (S.dressed (e / 2) s)) (ulps (S.leftOut e s + S.limit e 4)) 0
  --> τ : Space → ℝ;  K : S.Keeps (1 - e / 2) (e % 2) (S.rank e 0) τ (up_job_tail S.job e 0)
  rw [← S.columns_eq e s] at K tail
  --> tail : Expands (S.mode (1 - e / 2) (e % 2)) … (up_role_columns S.job (8 + s) e) (S.made e s) … … 0
  --> K : S.Keeps (1 - e / 2) (e % 2) (up_role_columns S.job (8 + s) e) τ (up_job_tail S.job e 0)
  have error := S.norm_hole_sub_le h.1 h.2.1
  --> error : ∀ j < up_role_columns S.job (8 + s) e, ‖pairing (S.hole (1 - e / 2) (e % 2) j) (S.dressed (e / 2) s) - lanesValue (S.words (8 + s) e j)‖ ≤ ulps (S.radii (8 + s) e j)
  rw [Node.particle, S.provided_eq]
  refine min_rec' (fun t => (weighedSketch _ _ _ t _).Describes _ _ _) ?_ ?_
  --> ⊢ (weighedSketch (S.weight (1 - e / 2) (e % 2)) (S.words (8 + s) e) (up_role_columns S.job (8 + s) e) (S.leftOut e s + S.limit e 4) (straying (S.weight (1 - e / 2) (e % 2)) (S.radii (8 + s) e) (up_role_columns S.job (8 + s) e))).Describes (S.mode (1 - e / 2) (e % 2)) … (S.made e s)
  · exact tail.weighedSketch le_rfl error
  --> ⊢ (weighedSketch (S.weight (1 - e / 2) (e % 2)) (S.words (8 + s) e) (up_role_columns S.job (8 + s) e) (up_times (S.limit e 1) (up_root (remainder (S.words (8 + s) e) (S.radii (8 + s) e) (up_role_columns S.job (8 + s) e) (8388608 * S.limit e 2)))) (straying (S.weight (1 - e / 2) (e % 2)) (S.radii (8 + s) e) (up_role_columns S.job (8 + s) e))).Describes (S.mode (1 - e / 2) (e % 2)) … (S.made e s)
  · rw [made, ← S.entry_sea e]
    --> ⊢ … (S.mode (1 - e / 2) (e % 2)) … ((amplitude (↑(S.sea (1 - e / 2) (e % 2))) (S.kick (1 - e / 2) (e % 2))) (S.dressed (e / 2) s))
    exact (K.rounded.expands_of_norm_le (norm_fermiProj_apply_le
      (le_ulps_root ((K.norm_rest_sq _).trans_le (le_remainder
        (le_ulps₂_of_le_ulps ((S.norm_dressed_sq (e / 2) s).trans_le (S.le_limit e limHoleSquare)))
        error))))).weighedSketch (mul_ulps_le (S.le_limit e limKeptTail)) error

/-- The particle from a dressed hole, in the modes of one use. -/
theorem describes_part (e s use : ℕ) [S.Has e] (h : e < 4 ∧ s < 2 ∧ (s = 0 ∨ e % 2 = 0) := by omega)
    (hu : use ∈ [useReply, useBorn, useParticles, useSurplusNorm] := by simp) :
    (S.part e s use).Describes (S.mode (1 - e / 2) (e % 2)) (ulps <| S.weight (1 - e / 2) (e % 2) ·)
      (S.made e s) :=
  (S.describes_particle e s).cut
    (le_trans (by have := S.ranks_le e; fin_cases hu <;> omega) (S.columns_eq e s).ge)

/-- The expansion of that particle's surplus over Born's approximation. -/
theorem describes_surplus (e s use : ℕ) [S.Has e] (h : e < 4 ∧ s < 2 ∧ e % 2 = 0 := by omega)
    (hu : use ∈ [useBorn, useSurpluses] := by simp) :
    (S.surplus e s use).Describes (S.extra (1 - e / 2)) (ulps <| S.weight (1 - e / 2) 2 ·)
      (born (S.sea (1 - e / 2) 0) (S.kick (1 - e / 2) 0) (S.made e s)) := by
  have R := S.ranks_le e
  --> R : S.rank e 5 ≤ S.rank e 1 ∧ max (S.rank e 2) (S.rank e 7) ≤ S.rank e 10 ∧ max (max (S.rank e 1) (S.rank e 3)) (S.rank e 10) ≤ S.rank e 0 ∧ S.rank e 10 ≤ up_surplus_rank (S.index (1 - e / 2)) ∧ (∀ s < 2, S.rank e (5 + s) ≤ S.rank e (3 + s)) ∧ up_own_rank S.job e 3 ≤ up_own_rank S.job e 8
  refine (Expands.describes ⟨0, by simpa [ulps] using S.isRest_extra (by omega) R.2.2.2.1,
    le_of_eq_of_le (congrArg _ ?_) (((born (S.sea (1 - e / 2) 0) _).le_of_opNorm_le_of_le
      (opNorm_born_le (S.isKick _ 0) fun _ => (S.solved (1 - e / 2)).size _)
      (S.describes_part e s useSurplusNorm).norm_rest_le).trans
      (mul_ulps_le (S.le_limit e limKick)))⟩).cut
    (show _ ≤ S.rank e useSurplusNorm by fin_cases hu <;> omega)
  --> ⊢ … (S.made e s) - ∑ j ∈ range (S.rank e 10), { zoom := 1, word := S.words (8 + s) e }.get j • S.extra (1 - e / 2) j - 0 = (born (S.sea (1 - e / 2) 0) (S.kick (1 - e / 2) 0)) (S.made e s - (S.part e s 10).head (S.mode (1 - e / 2) (e % 2)))
  simp only [Sketch.head, (born _ _).map_sub, map_sum, (born _ _).map_smul, sub_zero, h]
  --> ⊢ … = … (S.made e s) - ∑ x ∈ range (S.part e s 10).count, (S.part e s 10).get x • (born (S.sea (1 - e / 2) 0) (S.kick (1 - e / 2) 0)) (S.mode (1 - e / 2) 0 x)
  rfl

section Echo

variable (he : e < 4) (hs : s < 2)
  (h : s = 0 ∧ 0 < S.rank e useReply ∨ e % 2 = 0 ∧ 0 < S.rank 2 useBorn) [S.Has e]
include he hs h

omit hs in
/-- The overlaps of that particle with the dipole's own modes. -/
theorem near_echoes :
    (S.echoes e s).Near (up_echoes S.job e s) (fun i =>
        pairing (S.mode (e / 2) 0 i) ((S.part e s useParticles).head (S.mode (1 - e / 2) (e % 2))))
      (S.echoDrift e s) := by
  have M := S.holds_matrix_modes he
  --> M : (S.matrix e 0 (e / 2) (1 - e / 2)).Holds (up_own_rank S.job e 3) (S.rank e 3) fun i j => pairing (S.mode (e / 2) 0 i) (S.mode (1 - e / 2) (e % 2) j)
  rw [← show up_echoes S.job e s = _ from ite_eq_left h] at M
  --> M : … (up_echoes S.job e s) (S.rank e 3) …
  refine (Panel.near_image ((S.part e s useParticles).near_length _) M.1 M.2
    ((one_mul _).trans (by interval_cases e <;> rfl))).norm_le
    fun i hi => le_of_eq (congrArg₂ (‖· - lanesValue · / _‖) ?_ (ite_eq_left (mem_range.1 hi)))
  --> i : ℕ;  hi : i ∈ range (up_echoes S.job e s)
  --> ⊢ … i = (fun i => ∑ j ∈ range (S.rank e 3), (S.part e s 3).get j * pairing (S.mode (e / 2) 0 i) (S.mode (1 - e / 2) (e % 2) j)) i
  simp only [pairing_comm (S.mode (e / 2) 0 i)]
  --> ⊢ pairing … (S.mode (e / 2) 0 i) = ∑ x ∈ range (S.rank e 3), (S.part e s 3).get x * pairing (S.mode (1 - e / 2) (e % 2) x) (S.mode (e / 2) 0 i)
  exact Sketch.head_pairing _

theorem unseen_spec :
    Unseen (S.mode (e / 2) 0) (ulps <| S.weight (e / 2) 0 ·) (up_echoes S.job e s)
      ((S.part e s useParticles).head (S.mode (1 - e / 2) (e % 2))) (ulps (S.unseen e s)) :=
  Column.unseen_spec (S.describes_part e s useParticles).norm_head_sq_le (S.near_echoes he h)

/-- The hole that the dipole's own kick makes of that particle. -/
theorem describes_echo :
    (S.echo e s).Describes (S.hole (e / 2) 0) 1
      (returned (S.sea (e / 2) 0) (S.kick (e / 2) 0) (S.made e s)) := by
  obtain ⟨_, K⟩ := S.keeps (e / 2) 0 (up_mate e) (useParticles + e % 2)
  --> w✝ : Space → ℝ
  --> K : S.Keeps (e / 2) 0 (S.rank (up_mate e) (3 + e % 2)) w✝ (up_job_tail S.job (up_mate e) (3 + e % 2))
  have count : up_echoes S.job e s = S.rank (up_mate e) (useParticles + e % 2) := ite_eq_left h
  rw [← count] at K
  --> K : S.Keeps (e / 2) 0 (up_echoes S.job e s) w✝ (up_job_tail S.job (up_mate e) (3 + e % 2))
  exact ((K.rounded.expands_returned (S.unseen_spec he hs h) ulps_nonneg).sketch
    (mul_ulps_le (S.le_limit e limEchoTail)) (S.near_echoes he h) (add_le_ulps
      (((S.gentle _ 0).norm_returned_sub_le (S.describes_part e s useParticles).norm_rest_le).trans
        (mul_ulps_le (S.le_limit e limAmplitude))) le_rfl)).cut
    (((S.ranks_le (up_mate e) (by unfold up_mate; omega)).2.2.2.2.1 _ (e.mod_lt two_pos)).trans
      count.ge)

end Echo

/-! ### The source, the feed and the reply -/

/-- The source `F`. -/
noncomputable def source (e : ℕ) : Orbital :=
  recoil (S.kick (1 - e / 2) (e % 2)) (S.kicked (e / 2)) +
    (2 * lanesValue (S.mean e)) • S.kicked (e / 2)

/-- The source, less its part along the own holes. -/
noncomputable def leftSource (e : ℕ) : Orbital :=
  S.source e - modeProj (up_own_rank S.job e useFeed) (S.hole (e / 2) 0) (S.source e)

variable (he : e < 4)
include he

theorem pairing_leftSource (u : Space → ℂ) (g : Orbital) :
    pairing (amplitude (S.sea (e / 2) 0) u g) (S.leftSource e) =
      pairing (amplitude (S.sea (e / 2) 0) u g) (S.source e) :=
  (S.keeps (e / 2) 0 (up_mate e) (useFeed + e % 2)).choose_spec.pairing_rest

/-- The overlaps of the source with the other dipole's modes. -/
theorem near_replies [S.Has e] :
    (S.replies e).Near (S.rank e useReply)
      (fun j => pairing (S.mode (1 - e / 2) (e % 2) j) (S.leftSource e)) (S.replyDrift e) := by
  have size : ‖2 * lanesValue (S.mean e)‖ ^ 2 = ulps₂ (4 * up_lanes_square (S.mean e)) := by
    norm_num [mul_pow, norm_lanesValue_sq, ulps₂, mul_div_assoc]
  refine ((((S.near_recoil he).add ((S.near_jolt he).const_mul _ (norm_nonneg _))).add
    (rssLe_rounding ..)).trans
    (add_le_ulps (add_le_ulps le_rfl (mul_ulps_le (le_ulps_root size.le))) le_rfl)).norm_le
    fun j hj => ?_
  --> j : ℕ;  hj : j ∈ range (S.rank e 1)
  --> ⊢ ‖… j - (S.replies e).get j‖ ≤ ‖(fun j => pairing (S.mode (1 - e / 2) (e % 2) j) ((recoil (S.kick (1 - e / 2) (e % 2))) (S.kicked (e / 2)))) j - { zoom := 2 * up_job_zoom S.job, word := S.words 10 e }.get j‖ + ‖2 * lanesValue (S.mean e)‖ * ‖(fun j => pairing (S.mode (1 - e / 2) (e % 2) j) (S.kicked (e / 2))) j - { zoom := 2 * up_job_zoom S.job, word := S.words 11 e }.get j‖ + ulps 2 / ↑(up_job_zoom S.job)
  simp only [TwoSided.particle]
  rw [S.entry_sea e, S.pairing_leftSource he, ← S.entry_sea e, source, pairing_add, pairing_smul]
  exact norm_sub_blend_le norm_mean_word_le (S.word_spec roleRecoil e j).2
    (S.word_spec roleJolt e j).2 ..

variable (h : 0 < S.rank e useReply)
include h

omit he in
theorem feeds_eq : up_role_columns S.job roleFeed e = up_own_rank S.job e useFeed := by
  simp [up_role_columns, h]

theorem norm_source_sq_le : ‖S.source e‖ ^ 2 ≤ ulps₂ (S.spread e) :=
  norm_sq_le_spread (S.isKick _ _).conjugate (by
    --> ⊢ ‖S.kicked (e / 2)‖ ^ 2 ≤ ulps (S.limit e 2)
    grw [kicked, norm_kick_le (S.isKick _ 0) le_rfl, S.norm_dressed_sq _ 1]
    --> ⊢ up_probe_square (S.index (e / 2)) ≤ ulps (S.limit e 2)
    exact S.le_limit e limHoleSquare) (S.norm_halo_sub_le he h)

/-- The checker knows the component of the source along each hole of its own dipole. -/
theorem norm_sub_feed_le (j) (hj : j < up_own_rank S.job e useFeed) :
    ‖pairing (S.hole (e / 2) 0 j) (S.source e) - lanesValue (S.feeds e j)‖ ≤
      ulps (S.feedError e j) := by
  obtain ⟨_, K⟩ := S.keeps (e / 2) 0 (up_mate e) (useFeed + e % 2)
  --> w✝ : Space → ℝ
  --> K : S.Keeps (e / 2) 0 (S.rank (up_mate e) (8 + e % 2)) w✝ (up_job_tail S.job (up_mate e) (8 + e % 2))
  obtain ⟨p, small⟩ := S.norm_feed_sub_le he h hj
  --> p : ‖pairing (S.hole (e / 2) 0 j) ((recoil (S.kick (1 - e / 2) (e % 2))) (S.kicked (e / 2))) - lanesValue (S.words 7 e j) / 2‖ ≤ ulps (S.radii 7 e j) / 2
  --> small : ‖lanesValue (S.words 7 e j)‖ < 32
  have unit := (K.orthonormal.norm_eq (mem_range.2 hj)).le
  --> unit : ‖S.hole (e / 2) 0 j‖ ≤ 1
  have le := (norm_pairing_le unit
    (norm_freeHole_le (kF := S.sea (e / 2) 0) (S.point (e / 2) 1))).trans_eq (one_mul 1)
  --> le : ‖pairing (S.hole (e / 2) 0 j) (freeHole (↑(S.sea (e / 2) 0)) (S.point (e / 2) 1))‖ ≤ 1
  have q := norm_sub_mode_end_le (hj.trans_le K.le) le (by
    --> ⊢ pairing (S.hole (e / 2) 0 j) (freeHole (↑(S.sea (e / 2) 0)) (S.point (e / 2) 1)) = { re := up_mode_dot (S.index (e / 2)) j 0, im := -up_mode_dot (S.index (e / 2)) j 1 }
    rw [← (K.hasOwnMode (mem_range.2 hj)).dot, ← pairing_transport (S.γ ..) _ (S.motion (e / 2)),
      transport_freeHole]
    --> ⊢ … = pairing ((transport (S.motion (e / 2))) (S.γ (S.index (e / 2)) 0 j)) (freeHole (↑(seasOf (S.index (e / 2)) 0)) ((S.motion (e / 2)) (upright (up_dipole_length (S.index (e / 2)))).2))
    rfl)
  --> q : ‖pairing (S.hole (e / 2) 0 j) (freeHole (↑(S.sea (e / 2) 0)) (S.point (e / 2) 1)) - lanesValue (up_mode_end (S.index (e / 2)) j) / 2‖ ≤ ulps 1
  have r := norm_pairing_le unit ((S.isNear (e / 2) 1).2.trans (S.le_limit e limResidual))
  --> r : ‖pairing (S.hole (e / 2) 0 j) ((toeplitz (↑(S.sea (e / 2) 0)) (S.kick (e / 2) 0)) (S.dressed (e / 2) 1) - freeHole (↑(S.sea (e / 2) 0)) (S.point (e / 2) 1))‖ ≤ 1 * ulps (S.limit e 15)
  rw [pairing_sub, toeplitz_hole (S.isNear _ 1).1.1, ← pairing_fermiProj, K.hole, one_mul] at r
  --> r : ‖pairing (S.hole (e / 2) 0 j) ((mulOp (S.kick (e / 2) 0)) (S.dressed (e / 2) 1)) - pairing (S.hole (e / 2) 0 j) (freeHole (↑(S.sea (e / 2) 0)) (S.point (e / 2) 1))‖ ≤ ulps (S.limit e 15)
  replace le := (norm_le_insert _ _).trans (add_le_add le q)
  --> le : ‖lanesValue (up_mode_end (S.index (e / 2)) j) / 2‖ ≤ 1 + ulps 1
  rw [norm_div, Complex.norm_two, ulps, Nat.cast_one] at le
  --> le : ‖lanesValue (up_mode_end (S.index (e / 2)) j)‖ / 2 ≤ 1 + 1 / 2 ^ 23
  rw [source, pairing_add, pairing_smul, ← div_one (lanesValue (S.feeds ..)), Node.feedError,
    ← Nat.cast_one (R := ℂ)]
  --> ⊢ ‖pairing (S.hole (e / 2) 0 j) ((recoil (S.kick (1 - e / 2) (e % 2))) (S.kicked (e / 2))) + 2 * lanesValue (S.mean e) * pairing (S.hole (e / 2) 0 j) (S.kicked (e / 2)) - lanesValue (S.feeds e j) / ↑1‖ ≤ ulps (S.radii 7 e j / 2 + 4 + S.limit e 15)
  refine (norm_sub_blend_le norm_mean_word_le small (by linarith) ..).trans ?_
  --> ⊢ ‖… - lanesValue (S.words 7 e j) / ↑(2 * 1)‖ + ‖2 * lanesValue (up_mean (S.value (S.origin (4 * 6 + e))))‖ * ‖… - lanesValue (up_mode_end (S.index (e / 2)) j) / ↑(2 * 1)‖ + ulps 2 / ↑1 ≤ …
  have half := le_of_abs_le (abs_div_sub_natDiv_le (S.radii roleFeed e j) 2)
  --> half : ↑(S.radii 7 e j) / ↑2 - ↑(S.radii 7 e j / 2) ≤ 1
  replace q := norm_sub_le_ulps r q
  --> q : ‖pairing (S.hole (e / 2) 0 j) ((mulOp (S.kick (e / 2) 0)) (S.dressed (e / 2) 1)) - …‖ ≤ ulps (S.limit e 15 + 1)
  grw [mul_le_of_le_one_left (norm_nonneg _)
    (by grw [norm_mul, norm_mean_word_le]; norm_num : ‖2 * lanesValue (up_mean _)‖ ≤ 1)]
  --> ⊢ … + … + ulps 2 / ↑1 ≤ …
  push_cast [ulps] at p q half ⊢
  --> p : … ≤ ↑(S.radii 7 e j) / 2 ^ 23 / 2;  half : ↑(S.radii 7 e j) / 2 - ↑(S.radii 7 e j / 2) ≤ 1
  --> q : … ≤ (↑(S.limit e 15) + 1) / 2 ^ 23
  --> ⊢ ‖… - lanesValue (S.words 7 e j) / 2‖ + ‖… - … / 2‖ + 2 / 2 ^ 23 / 1 ≤ (↑(S.radii 7 e j / 2) + 4 + ↑(S.limit e 15)) / 2 ^ 23
  linarith

theorem norm_leftSource_le : ‖S.leftSource e‖ ≤ ulps (up_root (S.spread e)) :=
  ((S.keeps (e / 2) 0 (up_mate e) (useFeed + e % 2)).choose_spec.orthonormal.bar.norm_rest_le
    _).trans (le_ulps_root (S.norm_source_sq_le he h))

variable [S.Has e]

/-- The own holes and the other dipole's particles share one Bessel inequality for the source. -/
theorem unseen_source :
    Unseen (S.mode (1 - e / 2) (e % 2)) (ulps <| S.weight (1 - e / 2) (e % 2) ·)
      (S.rank e useReply) (S.leftSource e) (ulps (S.dark e)) := by
  obtain ⟨_, K⟩ := S.keeps (e / 2) 0 (up_mate e) (useFeed + e % 2)
  --> w✝ : Space → ℝ
  --> K : S.Keeps (e / 2) 0 (S.rank (up_mate e) (8 + e % 2)) w✝ (up_job_tail S.job (up_mate e) (8 + e % 2))
  rw [Node.dark, S.feeds_eq h]
  --> ⊢ Unseen (S.mode (1 - e / 2) (e % 2)) … (S.rank e 1) (S.leftSource e) (ulps ((S.replies e).unseen (S.weight (1 - e / 2) (e % 2)) (S.rank e 1) (remainder (S.feeds e) (S.feedError e) (up_own_rank S.job e 8) (S.spread e)) (S.replyDrift e)))
  exact Column.unseen_spec ((K.norm_rest_sq _).trans_le
    (le_remainder (S.norm_source_sq_le he h) (S.norm_sub_feed_le he h))) (S.near_replies he)

/-- The hole that the other kick makes of the source. -/
theorem describes_reply :
    (S.reply e).Describes (S.hole (1 - e / 2) (e % 2)) 1
      (returned (S.sea (e / 2) 0) (S.kick (1 - e / 2) (e % 2)) (S.source e)) := by
  obtain ⟨_, K, -⟩ := S.exists_keeps e useReply
  --> w✝ : Space → ℝ;  K : S.Keeps (1 - e / 2) (e % 2) (S.rank e 1) w✝ (up_job_tail S.job e 1)
  refine ((K.rounded.expands_returned (S.unseen_source he h) ulps_nonneg).sketch
    (mul_ulps_le (S.le_limit e limReplyTail)) (S.near_replies he) ?_).cut (S.ranks_le e).1
  --> ⊢ ‖returned (S.sea (e / 2) 0) (S.kick (1 - e / 2) (e % 2)) (S.source e) - returned (S.sea (1 - e / 2) (e % 2)) (S.kick (1 - e / 2) (e % 2)) (S.leftSource e)‖ + ulps (S.replyDrift e) ≤ ulps (S.replyDrift e)
  rw [add_le_iff_nonpos_left, norm_le_zero_iff, sub_eq_zero, S.entry_sea e]
  --> ⊢ … = returned (S.sea (e / 2) 0) (S.kick (1 - e / 2) (e % 2)) (S.leftSource e)
  exact ext_pairing fun g => by
    --> g : Orbital
    --> ⊢ pairing (returned (S.sea (e / 2) 0) (S.kick (1 - e / 2) (e % 2)) (S.source e)) g = pairing (returned (S.sea (e / 2) 0) (S.kick (1 - e / 2) (e % 2)) (S.leftSource e)) g
    simp only [pairing_returned, pairing_comm _ (amplitude _ _ g), S.pairing_leftSource he]

/-- The particle that the dipole's own kick makes of the source. -/
theorem describes_feed :
    (S.feed e).Describes (S.mode (e / 2) 0) (ulps <| S.weight (e / 2) 0 ·)
      (amplitude (S.sea (e / 2) 0) (S.kick (e / 2) 0) (S.source e)) := by
  obtain ⟨⟨_, K⟩, _, K', -⟩ :=
    And.intro (S.keeps (e / 2) 0 (up_mate e) (useFeed + e % 2)) (S.exists_keeps e useReply)
  --> w✝¹ : Space → ℝ
  --> K : S.Keeps (e / 2) 0 (S.rank (up_mate e) (8 + e % 2)) w✝¹ (up_job_tail S.job (up_mate e) (8 + e % 2))
  --> w✝ : Space → ℝ;  K' : S.Keeps (1 - e / 2) (e % 2) (S.rank e 1) w✝ (up_job_tail S.job e 1)
  rw [Node.feed, S.feeds_eq h]
  --> ⊢ ((weighedSketch (S.weight (e / 2) 0) (S.feeds e) (up_own_rank S.job e 8) (up_times (S.limit e 7) (S.dark e)) (straying (S.weight (e / 2) 0) (S.feedError e) (up_own_rank S.job e 8))).cut (up_echoes S.job e 0)).Describes (S.mode (e / 2) 0) … …
  exact ((K.rounded.expands_of_norm_le
    (S.entry_sea e ▸ K'.rounded.norm_fermiProj_le (S.unseen_source he h) ulps_nonneg)).weighedSketch
    (mul_ulps_le (S.le_limit e limFeedTail)) (S.norm_sub_feed_le he h)).cut
    ((ite_eq_left (.inl ⟨rfl, h⟩)).trans_le (S.ranks_le e).2.2.2.2.2)

end Scene

end Jellium.TwoSided

end Jellium.Upper.TwoSided.Sketches

section Jellium.Upper.TwoSided.NodeBound

/-!
# The entries at a node

Most nodes have little weight, and there the first order is enough. At the others, we follow the
formulas of `Returns`, with a sketch for each vector. The definitions repeat local functions of
`up_job_bound`.

The results are `Scene.inDisc_direct` and `Scene.inDisc_exchange`.
-/

open MeasureTheory Finset Jellium.Kick Jellium.Math Numerics Jellium.Dipoles
open scoped Shortcuts ComplexConjugate

namespace Jellium.TwoSided

namespace Node

variable (X : Node) (e s t : ℕ)

/-- The disc of a direct entry to the first order. -/
noncomputable def first : ℕ := up_disc_add (up_job_entry X.job (e / 2)) (X.scalar roleDirect e 0)

/-- The disc of the product of the particle with the source. -/
noncomputable def second : ℕ :=
  let E := X.part e 0 useReply
  let R := X.replies e
  E.against (X.dark e) (up_root (X.spread e)) (up_dot R.zoom E.count (E.crosses R E.count)
    (E.length E.count) (up_root (R.squares 0 E.count)) (X.replyDrift e))

/-- The disc of the product of the particle with the feed. -/
noncomputable def third : ℕ :=
  let E := X.feed e
  let C := X.echoes e 0
  up_disc_widen (E.against (X.unseen e 0) (up_root (X.part e 0 useParticles).square)
      (up_dot C.zoom E.count (E.crosses C E.count) (E.length E.count)
        (up_root (C.squares 0 E.count)) (X.echoDrift e 0)))
    (up_times E.whole (X.part e 0 useParticles).rest)

/-- The disc of the product of a hole with the echo. -/
noncomputable def fourth (E : Sketch) : ℕ :=
  let E' := X.echo e s
  let M := X.matrix e 2 (1 - e / 2) (e / 2)
  let k := up_job_zoom X.job
  E.meet E' M k (up_root E.square) (up_root E'.square) (E'.missed M k E.count)
    (E.missed (X.matrix e 2 (e / 2) (1 - e / 2)) k E'.count)

/-- The disc of a direct entry, from the disc `w` of its first order. -/
noncomputable def heavyDirect (w : ℕ) : ℕ :=
  let R := X.reply e
  up_disc_widen
    (up_disc_add w (up_disc_sub (X.second e) (up_disc_add (X.third e) (X.fourth e 0 R))))
    (up_bounces X.job e (X.feed e).whole R.whole (X.echo e 0).whole + X.limit e limDirectError)

/-- The disc of a direct entry. -/
noncomputable def direct : ℕ :=
  if 0 < X.rank e useReply then X.heavyDirect e (X.first e) else
    up_disc_widen (X.first e) (up_times (X.limit e limFirstDirect)
      (up_times (X.particle e 0).whole (X.particle e 1).whole) + X.limit e limDirectError)

/-- The overlaps with Born's approximation for the opposite hole. -/
noncomputable def borns : Column := ⟨up_job_zoom X.job, X.words (roleBorn + s) e⟩

/-- The disc of the product of a vector with that approximation, which has the norm `L`, and of
which `W` is unseen. -/
noncomputable def bornSum (E : Sketch) (W L : ℕ) : ℕ :=
  E.against W L (up_dot (up_job_zoom X.job) E.count (E.crosses (X.borns e s) E.count)
    (E.length E.count) ((X.borns e s).length E.count) (X.panel (roleBorn + s) e).drift)

/-- The disc of the product of the particles from two ends. -/
noncomputable def particles : ℕ :=
  let a := (X.particle 0 s).whole
  let b := (X.particle 2 t).whole
  let W := (X.borns 2 t).unseen (X.weight 0 0) (X.rank 2 useBorn) (up_squared a)
    (X.panel (roleBorn + t) 2).drift
  let E := X.surplus 2 t useSurpluses
  let E' := X.surplus 0 s useSurpluses
  up_disc_add (up_disc_add (X.bornSum 2 t (X.part 2 t useBorn) W a)
      (X.bornSum 0 s (X.surplus 0 s useBorn) b b))
    (E.meet E' (X.matrix 0 4 0 1) (up_job_zoom X.job * up_job_zoom X.job) (E.length E.count)
      (E'.length E'.count) (up_root E'.square) (up_root E.square))

/-- The disc of the exchange entry between these ends, beyond the first order. -/
noncomputable def heavyExchange : ℕ :=
  up_disc_widen (up_disc_add (X.scalar roleExchange s 0)
      (up_disc_sub (X.fourth 0 s (X.echo 2 t)) (X.particles s t)))
    (up_bounces X.job 0 0 (X.echo 2 t).whole (X.echo 0 s).whole + X.limit 0 limExchangeError)

/-- The disc of an exchange entry. -/
noncomputable def exchange : ℕ :=
  if 0 < X.rank 2 useBorn then X.heavyExchange s (1 - s) else
    up_disc_widen (X.scalar roleExchange s 0) (up_times (X.limit 0 limFirstExchange)
      (up_times (X.particle 0 s).whole (X.particle 2 (1 - s)).whole) + X.limit 0 limExchangeError)

end Node

theorem mul_mul_ulps_le {x y : ℝ} {a b c : ℕ} (hx : x ≤ ulps a) (hy : y ≤ ulps b) (h : 0 ≤ y) :
    x * (y * ulps c) ≤ ulps (up_times a (up_times b c)) :=
  mul_le_ulps hx (mul_ulps_le hy) (mul_nonneg h ulps_nonneg)

namespace Scene

attribute [local irreducible] up_root up_squared up_times up_above up_disc_add up_disc_sub
  up_disc_widen up_enclose up_dot pairing Node.value Node.radius dressed

variable (S : Scene) {e s t : ℕ}

/-- The joint kick, in the sea of the entry `e`. -/
noncomputable def joint (e : ℕ) (z : Space) : ℂ := S.kick (e / 2) 0 z * S.kick (1 - e / 2) (e % 2) z

section Direct

variable (he : e < 4)
include he

theorem le_bounces (a b c : ℕ) :
    let s := up_amplitude (S.index (e / 2)) 0
    let t := up_amplitude (S.index (1 - e / 2)) (e % 2)
    t / (1 - s * t) * ((ulps a + s * ulps b) * ulps c) ≤ ulps (up_bounces S.job e a b c) :=
  mul_mul_ulps_le (S.le_limit e limBounces)
    (add_le_ulps le_rfl (mul_ulps_le (S.le_limit e limAmplitude)))
    (add_nonneg ulps_nonneg (mul_nonneg (S.gentle _ 0).nonneg ulps_nonneg))

theorem inDisc_entry :
    InDisc (pairing (S.dressed (e / 2) 0) (S.kicked (e / 2))) (up_job_entry S.job (e / 2)) :=
  inDisc_enclose (S.entry_ready e).2.2.2.2.1 (S.areDressed (e / 2)).entry

/-- The entry between the ends of a dipole, without the other dipole. -/
theorem inDisc_alone :
    InDisc (green (S.sea (e / 2) 0) (S.kick (e / 2) 0) (S.ends (e / 2)).1 (S.ends (e / 2)).2)
      (up_disc_widen (up_job_entry S.job (e / 2)) (S.limit e limDirectError)) :=
  have D := S.areDressed (e / 2)
  (S.inDisc_entry he).widen (((S.gentle (e / 2) 0).norm_green_alone
    (le_add_of_nonneg_right (S.gentle (1 - e / 2) (e % 2)).nonneg) (S.entry_ready e).2.2.1
    D.near.1.1 D.near.2.1 D.solve.1 D.solve.2).trans (S.le_limit e limDirectError))

theorem inDisc_first [S.Has e] :
    InDisc (pairing (S.dressed (e / 2) 1) (mulOp (S.kick (e / 2) 0)
      (unkick (S.kick (1 - e / 2) (e % 2)) (S.dressed (e / 2) 0)))) (S.first e) := by
  have hu := (S.isKick (e / 2) 0).memLp
  --> hu : MemLp (S.kick (e / 2) 0) ⊤ volume
  have hv := (S.isKick (1 - e / 2) (e % 2)).conjugate.memLp
  --> hv : MemLp (fun x => (starRingEnd ℂ) (S.kick (1 - e / 2) (e % 2) x)) ⊤ volume
  refine ((S.inDisc_entry he).add (S.inDisc_first_direct he)).congr ?_
  --> ⊢ pairing (S.dressed (e / 2) 0) (S.kicked (e / 2)) + pairing (S.dressed (e / 2) 0) ((mulOp (S.kick (e / 2) 0)) ((recoil (S.kick (1 - e / 2) (e % 2))) (S.dressed (e / 2) 1))) = pairing (S.dressed (e / 2) 1) …
  rw [jolt_apply, (mulOp _).map_sub, pairing_sub, add_sub_cancel, pairing_comm, mulOp_comm hu hv,
    pairing_mulOp _ _ hv, pairing_mulOp _ _ hu, unkick]

theorem inDisc_second [S.Has e] (h : 0 < S.rank e useReply) :
    InDisc (pairing (S.made e 0) (S.source e)) (S.second e) :=
  ((S.describes_part e 0 useReply).inDisc_against (S.unseen_source he h) (S.norm_leftSource_le he h)
    (Column.inDisc_dot (Column.near_length ..) (Column.near_squares ..) (S.near_replies he)
      (one_mul _))).congr (S.pairing_leftSource he ..)

/-- The overlap of the feed with the particle from a dressed hole. -/
theorem inDisc_third [S.Has e] (h : 0 < S.rank e useReply) :
    InDisc (pairing (amplitude (S.sea (e / 2) 0) (S.kick (e / 2) 0) (S.source e)) (S.made e 0))
      (S.third e) := by
  have F := S.describes_feed he h
  --> F : (S.feed e).Describes (S.mode (e / 2) 0) (fun x => ulps (S.weight (e / 2) 0 x)) ((amplitude (↑(S.sea (e / 2) 0)) (S.kick (e / 2) 0)) (S.source e))
  have E := S.describes_part e 0 useParticles
  --> E : (S.part e 0 3).Describes (S.mode (1 - e / 2) (e % 2)) (fun x => ulps (S.weight (1 - e / 2) (e % 2) x)) (S.made e 0)
  refine (F.inDisc_against (S.unseen_spec he two_pos (by omega)) E.norm_head_le
    (Column.inDisc_dot (Column.near_length ..) (Column.near_squares ..)
      (S.near_echoes he (.inl ⟨rfl, h⟩)) (one_mul _))).widen ?_
  --> ⊢ ‖pairing … (S.made e 0) - pairing ((amplitude (↑(S.sea (e / 2) 0)) (S.kick (e / 2) 0)) (S.source e)) ((S.part e 0 3).head (S.mode (1 - e / 2) (e % 2)))‖ ≤ ulps (up_times (S.feed e).whole (S.part e 0 3).rest)
  rw [← pairing_sub]
  --> ⊢ ‖pairing … (S.made e 0 - (S.part e 0 3).head (S.mode (1 - e / 2) (e % 2)))‖ ≤ …
  exact (norm_pairing_le F.norm_le E.norm_rest_le).trans (mul_ulps_le le_rfl)

theorem inDisc_fourth {E : Sketch} {g g' : Orbital}
    (H : E.Describes (S.hole (1 - e / 2) (e % 2)) 1 g)
    (H' : (S.echo e s).Describes (S.hole (e / 2) 0) 1 g') (h : E.count = S.rank e useHoles)
    (hk : E.zoom = up_job_zoom S.job) : InDisc (pairing g' g) (S.fourth e s E) := by
  obtain ⟨M, M'⟩ := h ▸ S.holds_matrix_holes he
  --> M : (S.matrix e 2 (e / 2) (1 - e / 2)).Holds (up_own_rank S.job e 5) E.count fun i j => pairing (S.hole (e / 2) 0 i) (S.hole (1 - e / 2) (e % 2) j)
  --> M' : (S.matrix e 2 (1 - e / 2) (e / 2)).Holds E.count (up_own_rank S.job e 5) fun j i => pairing (S.hole (1 - e / 2) (e % 2) j) (S.hole (e / 2) 0 i)
  have zoom (i j) : up_job_zoom S.job * (S.matrix e 2 i j).zoom = up_job_zoom S.job := by
    interval_cases e <;> exact mul_one _
  exact (H.inDisc_meet H' H.near_zero H'.near_zero M' (zoom ..) (H'.unseen M' (zoom ..))
    (H.unseen M (by rw [hk, zoom]))).congr (pairing_comm ..)

/-- **A direct entry**, between the ends of one dipole, in the sea that both have kicked. -/
theorem inDisc_direct [S.Has e] :
    InDisc (green (S.sea (e / 2) 0) (S.joint e) (S.ends (e / 2)).1 (S.ends (e / 2)).2)
      (S.direct e) := by
  obtain ⟨⟨⟨hole, -⟩, hole', -⟩, ⟨solve, solve'⟩, -⟩ := S.areDressed (e / 2)
  --> hole : (fermiProj ↑(S.sea (e / 2) 0)) (S.dressed (e / 2) 0) = S.dressed (e / 2) 0
  --> hole' : (fermiProj ↑(S.sea (e / 2) 0)) (S.dressed (e / 2) 1) = S.dressed (e / 2) 1
  --> solve : ‖(toeplitz (↑(S.sea (e / 2) 0)) (S.kick (e / 2) 0)) (S.dressed (e / 2) 0) - freeHole (↑(S.sea (e / 2) 0)) (S.ends (e / 2)).1‖ ≤ up_probe_error (S.index (e / 2))
  --> solve' : ‖(toeplitz (↑(S.sea (e / 2) 0)) (S.kick (e / 2) 0)) (S.dressed (e / 2) 1) - freeHole (↑(S.sea (e / 2) 0)) (S.ends (e / 2)).2‖ ≤ up_probe_error (S.index (e / 2))
  obtain ⟨hu, hv⟩ := And.intro (S.gentle (e / 2) 0) (S.entry_sea e ▸ S.gentle (1 - e / 2) (e % 2))
  --> hu : IsGentle (↑(S.sea (e / 2) 0)) (S.kick (e / 2) 0) (up_amplitude (S.index (e / 2)) 0)
  --> hv : IsGentle (↑(S.sea (e / 2) 0)) (S.kick (1 - e / 2) (e % 2)) (up_amplitude (S.index (1 - e / 2)) (e % 2))
  have hst := (S.entry_ready e).2.2.1
  --> hst : up_amplitude (S.index (e / 2)) 0 + up_amplitude (S.index (1 - e / 2)) (e % 2) < 1
  unfold joint Node.direct
  --> ⊢ InDisc (green (↑(S.sea (e / 2) 0)) (fun z => S.kick (e / 2) 0 z * S.kick (1 - e / 2) (e % 2) z) (S.ends (e / 2)).1 (S.ends (e / 2)).2) (if 0 < S.rank e 1 then S.heavyDirect e (S.first e) else up_disc_widen (S.first e) (up_times (S.limit e 12) (up_times (S.particle e 0).whole (S.particle e 1).whole) + S.limit e 13))
  rw [green_comm (hu.joint hv hst)]
  --> ⊢ InDisc (green (↑(S.sea (e / 2) 0)) (fun x => S.kick (e / 2) 0 x * S.kick (1 - e / 2) (e % 2) x) (S.ends (e / 2)).2 (S.ends (e / 2)).1) …
  split_ifs with h
  --> h : 0 < S.rank e 1  ⊢ InDisc … (S.heavyDirect e (S.first e))
  · have R := S.describes_reply he h
    --> R : (S.reply e).Describes (S.hole (1 - e / 2) (e % 2)) 1 (returned (S.sea (e / 2) 0) (S.kick (1 - e / 2) (e % 2)) (S.source e))
    have E := S.describes_echo he two_pos (by omega)
    --> E : (S.echo e 0).Describes (S.hole (e / 2) 0) 1 (returned (S.sea (e / 2) 0) (S.kick (e / 2) 0) (S.made e 0))
    refine ((S.inDisc_first he).add ((S.inDisc_second he h).sub
      ((S.inDisc_third he h).add (S.inDisc_fourth he R E rfl rfl)))).widen
      ((hu.norm_direct_sub_le hv hst hole' hole solve solve' (α := 1 - 2 * lanesValue (S.mean e)) ?_
        (S.describes_feed he h).norm_le R.norm_le E.norm_le).trans
        (add_le_ulps (S.le_bounces he ..) (S.le_limit e limDirectError)))
    --> ⊢ S.source e = (unkick (S.kick (1 - e / 2) (e % 2))) ((mulOp (S.kick (e / 2) 0)) (S.dressed (e / 2) 1)) - (1 - 2 * lanesValue (S.mean e)) • (mulOp (S.kick (e / 2) 0)) (S.dressed (e / 2) 1)
    rw [source, jolt_apply, sub_smul, one_smul, sub_add, unkick]
  --> h : ¬0 < S.rank e 1  ⊢ InDisc … (up_disc_widen (S.first e) …)
  · exact (S.inDisc_first he).widen ((hu.norm_direct_sub_first_le hv hst hole' hole solve solve'
      (S.describes_particle e 0).norm_le (S.describes_particle e 1).norm_le).trans
      (add_le_ulps (mul_mul_ulps_le (S.le_limit e limFirstDirect) le_rfl ulps_nonneg)
        (S.le_limit e limDirectError)))

end Direct

variable [S.Has 0]

/-- The second-order term of exchange, `(Ak)ᵀ(Bh)`: each dipole makes a particle of the other's
hole. -/
theorem inDisc_particles (h : s + t = 1) :
    InDisc (pairing (amplitude (S.sea 0 0) (S.kick 0 0) (S.dressed 1 t))
      (amplitude (S.sea 0 0) (S.kick 1 0) (S.dressed 0 s))) (S.particles s t) := by
  obtain ⟨same, _⟩ := And.intro (S.sea_eq 0 0 0) (S.has_of 0 2)
  --> same : S.sea 1 0 = S.sea 0 0;  right✝ : S.Has 2
  obtain ⟨hu, hv⟩ := And.intro (S.gentle 0 0).1 (same ▸ S.gentle 1 0).1
  --> hu : IsWeakKick (↑(S.sea 0 0)) (S.kick 0 0);  hv : IsWeakKick (↑(S.sea 0 0)) (S.kick 1 0)
  obtain ⟨hole, hole'⟩ := And.intro (S.isNear 0 s).1.1 (same ▸ S.isNear 1 t).1.1
  --> hole : (fermiProj ↑(S.sea 0 0)) (S.dressed 0 s) = S.dressed 0 s
  --> hole' : (fermiProj ↑(S.sea 0 0)) (S.dressed 1 t) = S.dressed 1 t
  have a := norm_born_apply_le hv hole (S.describes_particle 0 s).norm_le
  --> a : ‖(born (S.sea 0 0) (S.kick 1 0)) (S.dressed 0 s)‖ ≤ ulps (S.particle 0 s).whole
  have b := (S.describes_particle 2 t).norm_le
  --> b : ‖S.made 2 t‖ ≤ ulps (S.particle 2 t).whole
  rw [made, same] at b
  --> b : ‖(amplitude (↑(S.sea 0 0)) (S.kick (1 - 2 / 2) (2 % 2))) (S.dressed (2 / 2) t)‖ ≤ ulps (S.particle 2 t).whole
  replace b := norm_born_apply_le hu hole' b
  --> b : ‖(born (S.sea 0 0) (S.kick 0 0)) (S.dressed 1 t)‖ ≤ ulps (S.particle 2 t).whole
  have A := S.near_born (.inr rfl) (add_comm s t ▸ h)
  --> A : { zoom := up_job_zoom S.job, word := S.words (12 + t) 2 }.Near (S.rank 2 2) (fun j => pairing (if 2 = 0 then S.extra 1 j else S.mode 0 0 j) ((born (S.sea 0 0) (S.kick (2 / 2) 0)) (S.dressed (1 - 2 / 2) s))) (S.panel (12 + t) 2).drift
  have B := S.near_born (.inl rfl) h
  --> B : { zoom := up_job_zoom S.job, word := S.words (12 + s) 0 }.Near (S.rank 0 2) (fun j => pairing (if 0 = 0 then S.extra 1 j else S.mode 0 0 j) ((born (S.sea 0 0) (S.kick (0 / 2) 0)) (S.dressed (1 - 0 / 2) t))) (S.panel (12 + s) 0).drift
  simp only [two_ne_zero, ↓reduceIte] at A B
  --> A : … (S.rank 2 2) (fun j => pairing (S.mode 0 0 j) …) (S.panel (12 + t) 2).drift
  --> B : … (S.rank 0 2) (fun j => pairing (S.extra 1 j) …) (S.panel (12 + s) 0).drift
  rw [← pairing_amplitudes hu hv hole hole']
  --> ⊢ InDisc (pairing … ((born (S.sea 0 0) (S.kick 1 0)) (S.dressed 0 s)) + pairing ((born (S.sea 0 0) (S.kick 1 0)) …) ((born (S.sea 0 0) (S.kick 0 0)) (S.dressed 1 t)) + pairing ((born (S.sea 0 0) (S.kick 0 0)) ((amplitude (↑(S.sea 0 0)) (S.kick 0 0)) (S.dressed 1 t))) ((born (S.sea 0 0) (S.kick 1 0)) ((amplitude (↑(S.sea 0 0)) (S.kick 1 0)) (S.dressed 0 s)))) (S.particles s t)
  obtain ⟨D, D'⟩ := And.intro (S.describes_part 2 t useBorn) (S.describes_surplus 0 s useBorn)
  --> D : (S.part 2 t 2).Describes (S.mode (1 - 2 / 2) (2 % 2)) (fun x => ulps (S.weight (1 - 2 / 2) (2 % 2) x)) (S.made 2 t)
  --> D' : (S.surplus 0 s 2).Describes (S.extra (1 - 0 / 2)) (fun x => ulps (S.weight (1 - 0 / 2) 2 x)) ((born (S.sea (1 - 0 / 2) 0) (S.kick (1 - 0 / 2) 0)) (S.made 0 s))
  obtain ⟨E, E'⟩ :=
    And.intro (S.describes_surplus 2 t useSurpluses) (S.describes_surplus 0 s useSurpluses)
  --> E : (S.surplus 2 t 7).Describes (S.extra (1 - 2 / 2)) (fun x => ulps (S.weight (1 - 2 / 2) 2 x)) ((born (S.sea (1 - 2 / 2) 0) (S.kick (1 - 2 / 2) 0)) (S.made 2 t))
  --> E' : (S.surplus 0 s 7).Describes (S.extra (1 - 0 / 2)) (fun x => ulps (S.weight (1 - 0 / 2) 2 x)) ((born (S.sea (1 - 0 / 2) 0) (S.kick (1 - 0 / 2) 0)) (S.made 0 s))
  simp only [made, Nat.reduceDiv, Nat.reduceSub, same] at D D' E E'
  --> D : (S.part 2 t 2).Describes (S.mode 0 (2 % 2)) (fun x => ulps (S.weight 0 (2 % 2) x)) ((amplitude (↑(S.sea 0 0)) (S.kick 0 (2 % 2))) (S.dressed 1 t))
  --> D' : (S.surplus 0 s 2).Describes (S.extra 1) (fun x => ulps (S.weight 1 2 x)) ((born (S.sea 0 0) (S.kick 1 0)) ((amplitude (↑(S.sea 0 0)) (S.kick 1 (0 % 2))) (S.dressed 0 s)))
  --> E : (S.surplus 2 t 7).Describes (S.extra 0) (fun x => ulps (S.weight 0 2 x)) ((born (S.sea 0 0) (S.kick 0 0)) ((amplitude (↑(S.sea 0 0)) (S.kick 0 (2 % 2))) (S.dressed 1 t)))
  --> E' : (S.surplus 0 s 7).Describes (S.extra 1) (fun x => ulps (S.weight 1 2 x)) ((born (S.sea 0 0) (S.kick 1 0)) ((amplitude (↑(S.sea 0 0)) (S.kick 1 (0 % 2))) (S.dressed 0 s)))
  refine .add (.add ?_ ?_) ?_
  --> ⊢ InDisc (pairing … …) (S.bornSum 2 t (S.part 2 t 2) ((S.borns 2 t).unseen (S.weight 0 0) (S.rank 2 2) (up_squared (S.particle 0 s).whole) (S.panel (12 + t) 2).drift) (S.particle 0 s).whole)
  · exact D.inDisc_against (Column.unseen_spec (sq_le_ulps₂ a) A) a
      (Column.inDisc_dot (Column.near_length ..) (Column.near_length ..) A (one_mul _))
  --> ⊢ InDisc (pairing … …) (S.bornSum 0 s (S.surplus 0 s 2) (S.particle 2 t).whole (S.particle 2 t).whole)
  · exact D'.inDisc_against (unseen_of_norm_le b) b
      (Column.inDisc_dot (Column.near_length ..) (Column.near_length ..) B (one_mul _))
  --> ⊢ InDisc (pairing … …) ((S.surplus 2 t 7).meet (S.surplus 0 s 7) (S.matrix 0 4 0 1) (up_job_zoom S.job * up_job_zoom S.job) ((S.surplus 2 t 7).length (S.surplus 2 t 7).count) ((S.surplus 0 s 7).length (S.surplus 0 s 7).count) (up_root (S.surplus 0 s 7).square) (up_root (S.surplus 2 t 7).square))
  · exact E.inDisc_meet E' (Column.near_length ..) (Column.near_length ..) S.holds_extra (one_mul _)
      (unseen_of_norm_le E'.norm_head_le) (unseen_of_norm_le E.norm_head_le)

/-- **An exchange entry**, from one dipole to the other. -/
theorem inDisc_exchange (hs : s < 2) :
    InDisc (green (S.sea 0 0) (S.joint 0) (S.point 0 s) (S.point 1 (1 - s))) (S.exchange s) := by
  obtain ⟨same, _⟩ := And.intro (S.sea_eq 0 0 0) (S.has_of 0 2)
  --> same : S.sea 1 0 = S.sea 0 0;  right✝ : S.Has 2
  obtain ⟨⟨⟨hole, -⟩, solve⟩, ⟨hole', -⟩, solve'⟩ :=
    And.intro (S.isNear 0 s) (same ▸ S.isNear 1 (1 - s))
  --> solve : ‖(toeplitz (↑(S.sea 0 0)) (S.kick 0 0)) (S.dressed 0 s) - freeHole (↑(S.sea 0 0)) (S.point 0 s)‖ ≤ up_probe_error (S.index 0)
  --> hole : (fermiProj ↑(S.sea 0 0)) (S.dressed 0 s) = S.dressed 0 s
  --> solve' : ‖(toeplitz (↑(S.sea 0 0)) (S.kick 1 0)) (S.dressed 1 (1 - s)) - freeHole (↑(S.sea 0 0)) (S.point 1 (1 - s))‖ ≤ up_probe_error (S.index 1)
  --> hole' : (fermiProj ↑(S.sea 0 0)) (S.dressed 1 (1 - s)) = S.dressed 1 (1 - s)
  obtain ⟨hu, hv⟩ := And.intro (S.gentle 0 0) (same ▸ S.gentle 1 0)
  --> hu : IsGentle (↑(S.sea 0 0)) (S.kick 0 0) (up_amplitude (S.index 0) 0)
  --> hv : IsGentle (↑(S.sea 0 0)) (S.kick 1 0) (up_amplitude (S.index 1) 0)
  have hst := (S.entry_ready 0).2.2.1
  --> hst : up_amplitude (S.index (0 / 2)) 0 + up_amplitude (S.index (1 - 0 / 2)) (0 % 2) < 1
  unfold Node.exchange
  --> ⊢ InDisc … (if 0 < S.rank 2 2 then S.heavyExchange s (1 - s) else up_disc_widen (S.scalar 3 s 0) (up_times (S.limit 0 11) (up_times (S.particle 0 s).whole (S.particle 2 (1 - s)).whole) + S.limit 0 14))
  split_ifs with h
  --> h : 0 < S.rank 2 2
  --> ⊢ InDisc (green (↑(S.sea 0 0)) (S.joint 0) (S.point 0 s) (S.point 1 (1 - s))) (S.heavyExchange s (1 - s))
  · have A := S.describes_echo four_pos hs (by omega)
    --> A : (S.echo 0 s).Describes (S.hole (0 / 2) 0) 1 (returned (S.sea (0 / 2) 0) (S.kick (0 / 2) 0) (S.made 0 s))
    have B := S.describes_echo (e := 2) (s := 1 - s) (by omega) (by omega) (by omega)
    --> B : (S.echo 2 (1 - s)).Describes (S.hole (2 / 2) 0) 1 (returned (S.sea (2 / 2) 0) (S.kick (2 / 2) 0) (S.made 2 (1 - s)))
    simp only [made, Nat.reduceDiv, same] at B
    --> B : (S.echo 2 (1 - s)).Describes (S.hole 1 0) 1 (returned (S.sea 0 0) (S.kick 1 0) ((amplitude (↑(S.sea 0 0)) (S.kick (1 - 1) (2 % 2))) (S.dressed 1 (1 - s))))
    exact ((S.inDisc_holes hs).add
      ((S.inDisc_fourth four_pos B A rfl rfl).sub (S.inDisc_particles (by omega)))).widen
      ((hu.norm_exchange_sub_le hv hst hole' hole solve solve' B.norm_le A.norm_le).trans
        (add_le_ulps (le_of_eq_of_le (by simp [ulps.eq_1 0]) (S.le_bounces four_pos ..))
          (S.le_limit 0 limExchangeError)))
  --> h : ¬0 < S.rank 2 2  ⊢ InDisc … (up_disc_widen (S.scalar 3 s 0) …)
  · exact (S.inDisc_holes hs).widen ((hu.norm_exchange_sub_first_le hv hst hole' hole solve solve'
      (S.describes_particle 0 s).norm_le (same ▸ (S.describes_particle 2 (1 - s)).norm_le)).trans
      (add_le_ulps (mul_mul_ulps_le (S.le_limit 0 limFirstExchange) le_rfl ulps_nonneg)
        (S.le_limit 0 limExchangeError)))

end Scene

end Jellium.TwoSided

end Jellium.Upper.TwoSided.NodeBound

section Jellium.Upper.TwoSided.JobBound

/-!
# The bound on the sum over the grid

For each relative spin, the residual is a product of determinants, times a phase times a determinant
of entries less its limit. The same determinants give the terms with several quanta. We enclose
these at each node, and add up the nodes of all the jobs.

The result is `sum_blockSum_le`.
-/

open MeasureTheory Finset Jellium.Kick Jellium.Math Numerics Jellium.Dipoles
open scoped Shortcuts ComplexConjugate

namespace Jellium.TwoSided

/-- A relative error, as an error of the logarithm. -/
theorem exists_eq_exp_log_add {z : ℂ} {x ε : ℝ} (h : ‖z - x‖ ≤ ε) (hx : 2 * ε < x) :
    ∃ δ, z = Complex.exp (Real.log x + δ) ∧ ‖δ‖ ≤ 1.5 * (ε / x) := by
  have h₀ : 0 < x := by linarith [norm_nonneg (z - x)]
  have h₁ : ‖(z - x) / x‖ ≤ ε / x := by rw [norm_div, Complex.norm_of_nonneg h₀.le]; /-> ⊢ ‖z - ↑x‖ / x ≤ ε / x -/ gcongr
  have h₂ : ε / x ≤ 1 / 2 := by rw [div_le_iff₀ h₀]; /-> ⊢ ε ≤ 1 / 2 * x -/ linarith
  refine ⟨_, ?_, (Complex.norm_log_one_add_half_le_self (h₁.trans h₂)).trans (by linarith)⟩
  --> ⊢ z = Complex.exp (↑(Real.log x) + Complex.log (1 + (z - ↑x) / ↑x))
  rw [Complex.exp_add, ← Complex.ofReal_exp, Real.exp_log h₀,
    Complex.exp_log
      (Complex.slitPlane_ne_zero (Complex.mem_slitPlane_of_norm_lt_one (by linarith)))]
  --> ⊢ z = ↑x * (1 + (z - ↑x) / ↑x)
  field [Complex.ofReal_ne_zero.2 h₀.ne']

theorem InDisc.severalPoly {x y z : ℂ} {u v w : ℕ} (hx : InDisc x u) (hy : InDisc y v)
    (hz : InDisc z w) : InDisc (severalPoly x y z) (up_disc_several u v w) :=
  (hx.mul ((hx.add (hy.add hz)).add (hy.mul hz))).add ((hy.mul (hy.add hz)).add (hz.mul hz))

/-- The disc of the determinant of the entries, for the relative spin `s`. -/
noncomputable def Node.entries (X : Node) (s : ℕ) : ℕ :=
  letI both := up_disc_mul (X.direct s) (X.direct (2 + s))
  if s = 0 then up_disc_sub both (up_disc_mul (X.exchange 0) (X.exchange 1)) else both

/-- The disc of the residual, for the relative spin `s`. -/
noncomputable def Node.spinTerm (X : Node) (s : ℕ) : ℕ :=
  up_spin_term X.job (X.scalar rolePhase 0 s)
    (up_disc_add (up_disc_add (X.logarithm 0 s) (X.logarithm 1 (1 - s))) X.meter) (X.entries s)

/-- The disc of the terms with several quanta. -/
noncomputable def Node.quanta (X : Node) (s : ℕ) : ℕ :=
  up_disc_several (up_disc_expm1 (X.logarithm 0 s)) (up_disc_expm1 (X.logarithm 1 (1 - s)))
    (up_disc_expm1 X.meter)

/-- A sum of discs, over the relative spins that the dipoles can have. -/
noncomputable def Node.overSpins (X : Node) (w : ℕ → ℕ) : ℕ :=
  let term (s : ℕ) := if up_job_has X.job s = 1 then w s else up_disc_zero
  up_disc_add (term 0) (term 1)

/-- The disc of all that is `gridded`. -/
noncomputable def Node.total (X : Node) : ℕ :=
  if up_job_share X.job 1 = 0 then X.overSpins X.spinTerm else
    up_disc_add (X.overSpins X.spinTerm) (up_disc_mul (up_job_share X.job 0) (X.overSpins X.quanta))

/-- The bound at a node, as `up_job_bound` computes it. -/
noncomputable def Node.top (X : Node) : ℕ :=
  up_product_top (X.value (X.origin 0)) (X.radius (X.origin 0)) X.total

/-- The local function `block` of `up_job_bound`. -/
noncomputable def blockBound (job x : ℕ) : ℝ :=
  ∑ i ∈ range (up_rule_size (up_block_rule x 0) / 2), up_weight (up_block_rule x 0) i *
    ∑ j ∈ range (up_rule_size (up_block_rule x 1)), up_weight (up_block_rule x 1) j *
      ((∑ k ∈ range (up_ring_turns x i j), (Node.mk job x i j k).top : ℕ) /
        (0x1000000000 * up_ring_turns x i j : ℕ) - 32)

attribute [local irreducible] up_root up_squared up_times up_above up_disc_add up_disc_sub up_dot
  up_disc_mul up_disc_widen up_hypot up_mass up_weighed up_weigh up_meet up_bilinear up_two_products
  up_lanes_total up_lanes_square up_left_out up_left_over up_left_unseen up_image_drift up_spread
  up_missed up_least_square up_product_drift up_square_error up_link_limit up_mode_excess
  up_bounces up_job_limit up_job_rank up_role_columns up_echoes up_mode_weight up_product_top
  up_job_has up_job_dipole in
/-- The checker's nested function, in terms of the names that we gave to its parts. -/
theorem up_job_bound_eq (job : ℕ) :
    up_job_bound job = ∑ n ∈ range (up_job_blocks job), up_block_weight (up_job_block job + n) *
      (up_job_unit job * blockBound job (up_job_block job + n)) := by
  unfold up_job_bound
  extract_lets -merge -underBinder _ _ _ _ _ _ _ cross
  --> long_mul✝ twin_dot✝ : ℕ → ℕ → ℕ;  twin_lanes✝ lanes_dot✝ : ℕ → ℕ → ℕ → ℕ;  cross : ℕ → ℕ → ℕ
  --> radial_cell✝ anchored✝ gaunt_cell✝ gaunt_task✝ tilt_task✝ : ℕ → ℕ;  term_task✝ : ℕ → ℕ → ℕ
  --> mix_cell✝ mix_count✝ mix_task✝ ring_task✝ node_task✝ radius✝ dipole✝ has✝ : ℕ → ℕ
  --> rank✝ limit✝ echoes✝ origin✝ width✝ columns✝ drift✝ corner✝ : ℕ → ℕ → ℕ;  stride✝ : ℕ → ℕ → ℕ → ℕ
  --> blur✝ : ℕ → ℕ → ℕ;  margin✝ : ℕ → ℕ;  stray✝ feed_error✝ : ℕ → ℕ → ℕ
  --> feed_stray✝ reply_rounding✝ : ℕ → ℕ;  excess✝ : ℕ → ℕ → ℕ → ℕ;  block✝ : ℕ → ℝ
  --> ⊢ ∑ n ∈ range (up_job_blocks job), … * (up_job_unit job * block✝ (up_job_block job + n)) = ∑ n ∈ range (up_job_blocks job), up_block_weight (up_job_block job + n) * …
  rename_i block
  --> block : ℕ → ℝ
  --> ⊢ ∑ n ∈ range (up_job_blocks job), … * (up_job_unit job * block (up_job_block job + n)) = …
  suffices ∀ x, block x = blockBound job x by simp only [this]
  intro x
  --> x : ℕ
  unfold block
  extract_lets -merge -underBinder _ _ _ coefficient tilt
  --> coefficient : ℕ → ℕ;  tilt : ℕ → ℝ
  --> ⊢ ∑ i ∈ range (up_rule_size (up_block_rule x 0) / 2), up_weight (up_block_rule x 0) i * tilt i = blockBound job x
  refine sum_congr rfl fun i _ => congrArg _ ?_
  --> i : ℕ;  x✝ : i ∈ range (up_rule_size (up_block_rule x 0) / 2)
  --> ⊢ tilt i = ∑ j ∈ range (up_rule_size (up_block_rule x 1)), up_weight (up_block_rule x 1) j * (↑(∑ k ∈ range (up_ring_turns x i j), { job := job, block := x, tilt₀ := i, tilt₁ := j, twist := k }.top) / ↑(68719476736 * up_ring_turns x i j) - 32)
  unfold tilt
  extract_lets -merge -underBinder _ once _ mixed even odd wigner ring
  --> once mixed : ℕ → ℕ;  even odd wigner : ℕ → ℕ → ℕ;  ring : ℕ → ℝ
  --> ⊢ ∑ j ∈ …, up_weight (up_block_rule x 1) j * ring j = ∑ j ∈ range (up_rule_size (up_block_rule x 1)), …
  refine sum_congr rfl fun j _ => congrArg _ ?_
  --> j : ℕ;  x✝ : j ∈ range (up_rule_size (up_block_rule x 1))  ⊢ ring j = … - 32
  unfold ring
  extract_lets -merge -underBinder turns _ twice even' odd' twist node
  --> turns : ℕ;  twice : ℕ → ℕ;  even' odd' twist : ℕ → ℕ → ℕ;  node : ℕ → ℕ
  --> ⊢ ↑(∑ k ∈ range turns, node (8192 * turns + 128 * k)) / ↑(68719476736 * turns) - 32 = …
  suffices ∀ k, node (8192 * turns + 128 * k) = (Node.mk job x i j k).top by
    --> this : ∀ (k : ℕ), node (8192 * turns + 128 * k) = { job := job, block := x, tilt₀ := i, tilt₁ := j, twist := k }.top
    simp only [this]
    --> ⊢ ↑(∑ x_1 ∈ range turns, { job := job, block := x, tilt₀ := i, tilt₁ := j, twist := x_1 }.top) / ↑(68719476736 * turns) - 32 = ↑(∑ x_1 ∈ range (up_ring_turns x i j), { job := job, block := x, tilt₀ := i, tilt₁ := j, twist := x_1 }.top) / … - 32
    rfl
  intro k
  --> k : ℕ
  unfold node
  clear block tilt ring node
  extract_lets -merge -underBinder +onlyGivenNames value
  -- We replace the stages by their names, one at a time.
  --> value : ℕ → ℕ  ⊢ (long)
  clear_value (h : cross = lanesCross)
  --> h : cross = lanesCross  ⊢ (long)
  subst h
  clear_value (h : coefficient = cellTwin job x)
  --> h : coefficient = cellTwin job x  ⊢ (long)
  subst h
  clear_value (h : once = onceTwin job x i)
  --> h : once = onceTwin job x i  ⊢ (long)
  subst h
  clear_value (h : mixed = (Node.mk job x i j k).mixed)
  --> h : mixed = { job := job, block := x, tilt₀ := i, tilt₁ := j, twist := k }.mixed  ⊢ (long)
  subst h
  have h : twice = (Node.mk job x i j k).twice := by
    simp only [twice, even, odd, wigner, Nat.not_lt_zero, false_and, ↓reduceIte]; rfl
  clear_value twice; subst h
  have h : value = (Node.mk job x i j k).value := by
    simp only [value, even', odd', twist, Nat.not_lt_zero, false_and, ↓reduceIte]; rfl
  clear_value value; subst h
  have h : (Node.mk job x i j k).job = job := rfl
  generalize Node.mk job x i j k = X at h
  --> X : Node;  h : X.job = job  ⊢ (long)
  subst h
  rfl

/-- What is `gridded` for two dipoles, with all the relative spins that they can have. -/
noncomputable def pairGridded (J : ℕ → Space → ℝ) (a b : ℕ) (A B : Dipole) : ℂ :=
  ∑ τ ∈ range 2 with up_sea_of (2 * b + τ) = up_sea_of (2 * a), spinGridded J a b τ A B

namespace Scene

variable (S : Scene) {s t : ℕ}

theorem hasLength (side : ℕ) : HasLength (S.ends side) (up_dipole_length (S.index side)) := ⟨_, rfl⟩

theorem exists_log_own (side : ℕ) (h : side < 2) :
    ∃ δ, ownDet (S.sea side) S.J (up_dipole_length (S.index side)) =
        Complex.exp (Real.log (up_det (S.index side)) + δ) ∧
      ‖δ‖ ≤ 1.5 * (up_det_error (S.index side) / up_det (S.index side)) :=
  exists_eq_exp_log_add (S.solved side).det (by simpa using (S.entry_ready (2 * side)).2.1)

/-- The determinant of the entries. Only parallel spins have exchange. -/
noncomputable def minor (s : ℕ) : ℂ :=
  let G (e : ℕ) := green (S.sea (e / 2) 0) (S.joint e) (S.ends (e / 2)).1 (S.ends (e / 2)).2
  let X (s : ℕ) := green (S.sea 0 0) (S.joint 0) (S.point 0 s) (S.point 1 (1 - s))
  if s = 0 then G s * G (2 + s) - X 0 * X 1 else G s * G (2 + s)

/-- The term of the relative spin `s`. -/
noncomputable def term (s : ℕ) : ℂ :=
  S.both 0 s * S.both 1 (1 - s) * S.both 2 2 *
    (cis (S.J s ((S.ends 1).1 - (S.ends 0).1) - S.J s ((S.ends 1).2 - (S.ends 0).2)) * S.minor s -
      green (S.sea 0 0) (S.kick 0 0) (S.ends 0).1 (S.ends 0).2 *
        green (S.sea 1 0) (S.kick 1 0) (S.ends 1).1 (S.ends 1).2)

section Spin

variable (hs : s < 2) [S.Has s]
include hs

/-- The checker's disc holds the majorant of the terms with several quanta. -/
theorem inDisc_several :
    InDisc (several (S.sea 0) S.J (up_dipole_length (S.index 0)) (up_dipole_length (S.index 1)) s
      (S.ends 0) (S.ends 1)) (S.quanta s) := by
  have ne (side r) (h : side < 2) := meanKick_ne_zero (J := S.J) fun hr => S.weak side r ⟨h, hr⟩
  --> ne : ∀ (side r : ℕ), side < 2 → meanKick (S.sea side r) S.J r (upright (up_dipole_length (S.index side))) ≠ 0
  have p {r t w} (h : S.HasLog r t w) (hr : OneMedium r t ∧ (t < 2 → s = (r + t) % 2) := by
      omega) :=
    have e := meanKick_congr (J := S.J) fun _ : t < 2 => S.sea_eq s r t
    h.choose_spec.1.expm1.congr (kinship_eq S.central (S.hasLength 0) (S.hasLength 1)
      (ne 0 r two_pos) (e ▸ ne 1 t one_lt_two) hr.1 (e ▸ h.choose_spec.2)).symm
  --> p : ∀ {r t w : ℕ}, S.HasLog r t w → autoParam (OneMedium r t ∧ (t < 2 → s = (r + t) % 2)) inDisc_several._auto_1_1 → InDisc (kinship (S.sea 0 r) S.J (up_dipole_length (S.index 0)) (up_dipole_length (S.index 1)) r t (S.ends 0) (S.ends 1)) (up_disc_expm1 w)
  exact (p (S.hasLog_sea s 0 s)).severalPoly (p (S.hasLog_sea s 1 (1 - s))) (p S.hasLog_meter)

theorem inDisc_minor : InDisc (S.minor s) (S.entries s) := by
  have := S.has_of s (2 + s)
  --> this : S.Has (2 + s)
  have both := (S.inDisc_direct (e := s) (by omega)).mul (S.inDisc_direct (e := 2 + s) (by omega))
  --> both : InDisc (green (↑(S.sea (s / 2) 0)) (S.joint s) (S.ends (s / 2)).1 (S.ends (s / 2)).2 * green (↑(S.sea ((2 + s) / 2) 0)) (S.joint (2 + s)) (S.ends ((2 + s) / 2)).1 (S.ends ((2 + s) / 2)).2) (up_disc_mul (S.direct s) (S.direct (2 + s)))
  simp only [minor, Node.entries]
  split_ifs with h
  --> h : s = 0  ⊢ (long)
  · subst h
    --> hs : 0 < 2;  this : S.Has (2 + 0)
    --> both : InDisc (green (↑(S.sea (0 / 2) 0)) (S.joint 0) (S.ends (0 / 2)).1 (S.ends (0 / 2)).2 * green (↑(S.sea ((2 + 0) / 2) 0)) (S.joint (2 + 0)) (S.ends ((2 + 0) / 2)).1 (S.ends ((2 + 0) / 2)).2) (up_disc_mul (S.direct 0) (S.direct (2 + 0)))
    --> ⊢ (long)
    exact both.sub ((S.inDisc_exchange two_pos).mul (S.inDisc_exchange one_lt_two))
  --> h : ¬s = 0
  --> ⊢ InDisc (green (↑(S.sea (s / 2) 0)) (S.joint s) (S.ends (s / 2)).1 (S.ends (s / 2)).2 * green (↑(S.sea ((2 + s) / 2) 0)) (S.joint (2 + s)) (S.ends ((2 + s) / 2)).1 (S.ends ((2 + s) / 2)).2) (up_disc_mul (S.direct s) (S.direct (2 + s)))
  · exact both

/-- From the discs for the entries and the logarithms to one for the whole term. -/
theorem inDisc_term : InDisc (S.term s) (S.spinTerm s) := by
  simp only [Node.spinTerm, up_spin_term]
  --> ⊢ InDisc (S.term s) (up_disc_mul (up_disc_exp (up_disc_add (up_job_log S.job) (up_disc_add (up_disc_add (S.logarithm 0 s) (S.logarithm 1 (1 - s))) S.meter))) (up_disc_sub (up_disc_mul (up_disc_exp (up_disc_widen (up_disc_imaginary (S.scalar 1 0 s)) (up_job_limit S.job 0 3))) (S.entries s)) (up_job_apart S.job)))
  refine .mul ?_
    (.sub (.mul (.exp ((S.inDisc_link (by omega)).imaginary.widen ?_)) (S.inDisc_minor hs))
      ((S.inDisc_alone four_pos).mul (S.inDisc_alone (e := 2) (by simp))))
  --> ⊢ InDisc (S.both 0 s * S.both 1 (1 - s) * S.both 2 2) …
  · obtain ⟨δ, e, p⟩ := S.exists_log_own 0 two_pos
    --> δ : ℂ
    --> e : ownDet (S.sea 0) S.J (up_dipole_length (S.index 0)) = Complex.exp (↑(Real.log (up_det (S.index 0))) + δ)
    --> p : ‖δ‖ ≤ 1.5 * (up_det_error (S.index 0) / up_det (S.index 0))
    obtain ⟨δ', e', p'⟩ := S.exists_log_own 1 one_lt_two
    --> δ' : ℂ
    --> e' : ownDet (S.sea 1) S.J (up_dipole_length (S.index 1)) = Complex.exp (↑(Real.log (up_det (S.index 1))) + δ')
    --> p' : ‖δ'‖ ≤ 1.5 * (up_det_error (S.index 1) / up_det (S.index 1))
    obtain ⟨⟨x, hx, ex⟩, y, hy, ey⟩ := And.intro (S.hasLog_sea s 0 s) (S.hasLog_sea s 1 (1 - s))
    --> x : ℂ;  hx : InDisc x (S.logarithm 0 s)
    --> ex : S.both 0 s = meanKick (S.sea 0 0) S.J 0 (S.ends 0) * Complex.exp x * meanKick (S.sea 1 s) S.J s (S.ends 1)
    --> y : ℂ;  hy : InDisc y (S.logarithm 1 (1 - s))
    --> ey : S.both 1 (1 - s) = meanKick (S.sea 0 1) S.J 1 (S.ends 0) * Complex.exp y * meanKick (S.sea 1 (1 - s)) S.J (1 - s) (S.ends 1)
    obtain ⟨z, hz, ez⟩ := S.hasLog_meter
    --> z : ℂ;  hz : InDisc z S.meter
    --> ez : S.both 2 2 = meanKick (S.sea 0 2) S.J 2 (S.ends 0) * Complex.exp z * meanKick (S.sea 1 2) S.J 2 (S.ends 1)
    refine ((inDisc_enclose (S.entry_ready 0).2.2.2.2.2.1
      (le_of_eq_of_le (congrArg _ (add_sub_cancel_left ..)) (norm_add_le_of_le p p'))).add
      ((hx.add hy).add hz)).exp.congr ?_
    --> ⊢ Complex.exp (↑(Real.log (up_det (up_job_dipole S.job 0)) + Real.log (up_det (up_job_dipole S.job 1))) + (δ + δ') + (x + y + z)) = S.both 0 s * S.both 1 (1 - s) * S.both 2 2
    rw [Complex.ofReal_add, add_add_add_comm _ _ δ, Complex.exp_add, Complex.exp_add, ← e, ← e']
    --> ⊢ ownDet (S.sea 0) S.J (up_dipole_length (S.index 0)) * ownDet (S.sea 1) S.J (up_dipole_length (S.index 1)) * Complex.exp (x + y + z) = …
    simp (disch := omega) only [ex, ey, ez, (S.hasLength _).meanKick_eq S.central, ownDet,
      Complex.exp_add]
    interval_cases s <;> ring
  --> ⊢ ‖↑(S.J s ((S.ends 1).1 - (S.ends 0).1) - S.J s ((S.ends 1).2 - (S.ends 0).2)) * Complex.I - ↑(S.link s).im * Complex.I‖ ≤ ulps (up_job_limit S.job 0 3)
  · rw [← sub_mul, norm_mul, Complex.norm_I, mul_one, ← Complex.ofReal_sub, Complex.norm_real]
    --> ⊢ ‖S.J s ((S.ends 1).1 - (S.ends 0).1) - S.J s ((S.ends 1).2 - (S.ends 0).2) - (S.link s).im‖ ≤ ulps (up_job_limit S.job 0 3)
    exact S.phases.1 s hs

/-- The `term` of a relative spin is its residual, by Wick's theorem. -/
theorem residual_eq : S.term s = residual (S.sea 0) S.J s (S.ends 0) (S.ends 1) := by
  have weak (e) (he : e < 4 ∧ e % 2 = s) :=
    have := S.has_of s e
    (S.gentle (e / 2) 0).joint (S.entry_sea e ▸ S.gentle (1 - e / 2) (e % 2))
      (S.entry_ready e).2.2.1
  --> weak : ∀ (e : ℕ), e < 4 ∧ e % 2 = s → IsWeakKick ↑(S.sea (e / 2) 0) fun x => S.kick (e / 2) 0 x * S.kick (1 - e / 2) (e % 2) x
  obtain ⟨w, w'⟩ := And.intro (weak s (by omega)) (weak (2 + s) (by omega))
  --> w : IsWeakKick ↑(S.sea (s / 2) 0) fun x => S.kick (s / 2) 0 x * S.kick (1 - s / 2) (s % 2) x
  --> w' : IsWeakKick ↑(S.sea ((2 + s) / 2) 0) fun x => S.kick ((2 + s) / 2) 0 x * S.kick (1 - (2 + s) / 2) ((2 + s) % 2) x
  have same := S.sea_eq s s 0
  --> same : S.sea 1 0 = S.sea 0 s
  have other := (same ▸ S.gentle 1 0).1
  --> other : IsWeakKick (↑(S.sea 0 s)) (S.kick 1 0)
  have := Complex.ofReal_ne_zero.2 fermiKernel_one_pos.ne'
  --> this : ↑(fermiKernel 1 0) ≠ 0
  unfold term minor joint
  interval_cases s
  --> hs : 0 < 2;  weak : ∀ (e : ℕ), e < 4 ∧ e % 2 = 0 → …
  --> w : IsWeakKick ↑(S.sea (0 / 2) 0) fun x => S.kick (0 / 2) 0 x * S.kick (1 - 0 / 2) (0 % 2) x
  --> w' : IsWeakKick ↑(S.sea ((2 + 0) / 2) 0) fun x => S.kick ((2 + 0) / 2) 0 x * S.kick (1 - (2 + 0) / 2) ((2 + 0) % 2) x
  --> same : S.sea 1 0 = S.sea 0 0;  other : IsWeakKick (↑(S.sea 0 0)) (S.kick 1 0)  ⊢ (long)
  all_goals
    simp only [Nat.reduceAdd, Nat.reduceDiv, Nat.reduceSub, Nat.reduceMod, mul_comm (S.kick 1 _ _),
      same] at w w'
    simp [residual, spinConnected, upAndDown, meteredConnected, coherent, damped, kickedGamma₂,
      kickedGamma₁, bySpins, ownEntry, dipoleKick_ends, seaMoment_eq_det_green,
      w, w', (S.gentle 0 0).1, other, Matrix.det_fin_two, jointKick, Real.exp_add, point,
      mul_comm (S.kick 1 _ _), same, green_comm w (S.ends _).2 (S.ends _).1]
    field

end Spin

theorem inDisc_overSpins {z : ℕ → ℂ} {w : ℕ → ℕ} (h : ∀ s < 2, S.Has s → InDisc (z s) (w s)) :
    InDisc (∑ s ∈ range 2 with up_sea_of (2 * S.index 1 + s) = up_sea_of (2 * S.index 0), z s)
      (S.overSpins w) := by
  simp only [sum_filter, sum_range_succ _ 1, sum_range_one, Node.overSpins, up_job_has, flag_eq_one]
  --> ⊢ InDisc ((if up_sea_of (2 * S.index 1 + 0) = up_sea_of (2 * S.index 0) then z 0 else 0) + if up_sea_of (2 * S.index 1 + 1) = up_sea_of (2 * S.index 0) then z 1 else 0) (up_disc_add (if up_sea_of (2 * up_job_dipole S.job 1 + 0) = up_sea_of (2 * up_job_dipole S.job 0) then w 0 else up_disc_zero) (if up_sea_of (2 * up_job_dipole S.job 1 + 1) = up_sea_of (2 * up_job_dipole S.job 0) then w 1 else up_disc_zero))
  refine .add ?_ ?_ <;> split_ifs with has
  --> has : up_sea_of (2 * S.index 1 + 0) = up_sea_of (2 * S.index 0)  ⊢ InDisc (z 0) (w 0)
  exacts [h 0 two_pos ⟨ite_eq_left has⟩, inDisc_zero, h 1 one_lt_two ⟨ite_eq_left has⟩, inDisc_zero]

/-- What is `gridded` at the node. -/
noncomputable def correlation : ℂ := pairGridded S.J (S.index 0) (S.index 1) (S.ends 0) (S.ends 1)

/-- **The disc of a node** holds the exact correlation there. -/
theorem inDisc_total : InDisc S.correlation S.total := by
  have key := S.inDisc_overSpins fun s hs _ => (S.inDisc_term hs).congr (S.residual_eq hs)
  --> key : InDisc (∑ s ∈ range 2 with up_sea_of (2 * S.index 1 + s) = up_sea_of (2 * S.index 0), residual (S.sea 0) S.J s (S.ends 0) (S.ends 1)) (S.overSpins S.spinTerm)
  simp only [correlation, pairGridded, spinGridded, gridded, Node.total, sum_add_distrib, ← mul_sum]
  split_ifs with h
  --> h : up_job_share S.job 1 = 0
  --> ⊢ InDisc (∑ x ∈ range 2 with up_sea_of (2 * S.index 1 + x) = up_sea_of (2 * S.index 0), residual (seasOf (S.index 0)) S.J x (S.ends 0) (S.ends 1) + ↑(up_several_weight (S.index 0) (S.index 1)) * ∑ i ∈ range 2 with up_sea_of (2 * S.index 1 + i) = up_sea_of (2 * S.index 0), several (seasOf (S.index 0)) S.J (up_dipole_length (S.index 0)) (up_dipole_length (S.index 1)) i (S.ends 0) (S.ends 1)) (S.overSpins S.spinTerm)
  · exact key.congr
      (by simp [show up_several_weight (S.index 0) (S.index 1) = 0 by simpa [up_job_share] using h])
  --> h : ¬up_job_share S.job 1 = 0  ⊢ (long)
  · exact key.add (.mul (inDisc_enclose (S.entry_ready 0).2.2.2.2.2.2 (by simp))
      (S.inDisc_overSpins fun s hs _ => S.inDisc_several hs))

/-- The integrand at a node is at most the checker's number. -/
theorem re_mul_correlation_le :
    (vertexOverlap (S.motion 0) (S.motion 1) (up_block_vertex (up_job_block S.job) 0)
        (up_block_vertex (up_job_block S.job) 1) * S.correlation).re ≤
      up_job_unit S.job * (S.top / 0x1000000000 - 32) := by
  have := S.inDisc_total.re_mul_le S.norm_coulomb_sub_le
  --> this : ((↑(up_job_unit S.job))⁻¹ * vertexOverlap (S.motion 0) (S.motion 1) (up_block_vertex (up_job_block S.job) 0) (up_block_vertex (up_job_block S.job) 1) * S.correlation).re ≤ ↑(up_product_top (S.value (S.origin 0)) (S.radius (S.origin 0)) S.total) / 68719476736 - 32
  rw [mul_assoc, ← Complex.ofReal_inv, Complex.re_ofReal_mul] at this
  --> this : (up_job_unit S.job)⁻¹ * (… * S.correlation).re ≤ …
  exact (inv_mul_le_iff₀ (div_pos (prod_pos fun _ _ => up_shape_norm_pos) (by simp))).1 this

end Scene

/-- The weighted sum of block `x`, for the two spins that are the digits of `k`. -/
noncomputable def passSum (J : ℕ → Space → ℝ) (k x : ℕ) : ℝ :=
  up_block_weight x *
    blockSumOf x (pairGridded J (up_block_shell x 0 * up_spins + k / up_spins % up_spins)
      (up_block_shell x 1 * up_spins + k % up_spins))

theorem sum_passSum (J : ℕ → Space → ℝ) (x : ℕ) :
    ∑ k ∈ range (up_spins * up_spins), passSum J k x = up_block_weight x * blockSum J x := by
  simp only [passSum, blockSum, blockSumOf, shellGridded,
    ← fun A B => sum_two_spins (spinGridded J · · · A B), ← pairGridded.eq_1]
  simp only [mul_sum, Complex.re_sum, sum_div, sum_comm (t := range (up_spins * up_spins))]

variable (C : JobChecks) (P : Solved)
include C

/-- All the weights are positive, so the bounds at the nodes add up to one for the block. -/
theorem passSum_le {job n : ℕ} (hj : job < up_jobs) (hn : n < up_job_blocks job) :
    let x := up_job_block job + n
    passSum P.J (up_job_start job / up_blocks) x ≤
      up_block_weight x * (up_job_unit job * blockBound job x) := by
  obtain ⟨B, -⟩ := C.wiring.blocks job hj n hn
  --> B : ∀ side < 2, up_block_ready job (up_job_block job + n) side = 1
  generalize hx : up_job_block job + n = x at B
  --> x : ℕ;  hx : up_job_block job + n = x;  B : ∀ side < 2, up_block_ready job x side = 1
  --> ⊢ let x := x; …
  simp only [up_block_ready, flag_eq_one] at B
  --> B : ∀ side < 2, up_block_shell x side = up_job_shell job side ∧ up_block_vertex x side = up_block_vertex (up_job_block job) side ∧ up_block_rule x side < up_rules ∧ up_fits 0 (up_block_rule x side) 1 1 (up_rule_size (up_block_rule x side)) = 1 ∧ 0 ≤ up_block_weight x ∧ up_block_distance x < up_distances ∧ 0 < up_distance (up_block_distance x) ∧ up_distance (up_block_distance x) ≤ up_job_reach job
  have weight (side) {i} (hi : i < up_rule_size (up_block_rule x side)) (hs : side < 2) :=
    ((C.wiring.rules.isRule (B _ hs).2.2.1).node i hi).2.le
  --> weight : ∀ (side : ℕ) {i : ℕ}, i < up_rule_size (up_block_rule x side) → side < 2 → 0 ≤ up_weight (up_block_rule x side) i
  have step {s : Finset ℕ} {w f g : ℕ → ℝ} {c} (h : ∀ i ∈ s, 0 ≤ w i ∧ f i ≤ c * g i) :
      ∑ i ∈ s, w i * f i ≤ c * ∑ i ∈ s, w i * g i := by
    simpa only [mul_sum, mul_left_comm c] using
      sum_le_sum fun i hi => mul_le_mul_of_nonneg_left (h i hi).2 (h i hi).1
  refine mul_le_mul_of_nonneg_left (step fun i hi => ?_) (B 0 two_pos).2.2.2.2.1
  --> i : ℕ;  hi : i ∈ range (up_rule_size (up_block_rule x 0) / 2)  ⊢ (long)
  refine ⟨weight 0 (by grind) two_pos,
    step fun j hj' => ⟨weight 1 (mem_range.1 hj') one_lt_two, ?_⟩⟩
  --> j : ℕ;  hj' : j ∈ range (up_rule_size (up_block_rule x 1))  ⊢ (long)
  let bound (k : ℕ) := up_job_unit job * ((Node.mk job x i j k).top / 0x1000000000 - 32)
  have : 0 < up_ring_turns x i j := by unfold up_ring_turns; /-> ⊢ 0 < up_extra_turns (up_block_rings x + i * up_rule_size (up_block_rule x 1) + j) % 64 + 1 -/ omega
  refine (div_le_div_of_nonneg_right (sum_le_sum (g := bound) fun k hk => ?_)
    (Nat.cast_nonneg _)).trans_eq ?_
  swap
  --> ⊢ (∑ i ∈ range (up_ring_turns x i j), bound i) / ↑(up_ring_turns x i j) = up_job_unit job * (↑(∑ k ∈ range (up_ring_turns x i j), { job := job, block := x, tilt₀ := i, tilt₁ := j, twist := k }.top) / ↑(68719476736 * up_ring_turns x i j) - 32)
  · push_cast [bound, ← mul_sum, sum_sub_distrib, ← sum_div, sum_const, card_range, nsmul_eq_mul]
    --> ⊢ up_job_unit job * ((∑ i_1 ∈ range (up_ring_turns x i j), ↑{ job := job, block := x, tilt₀ := i, tilt₁ := j, twist := i_1 }.top) / 68719476736 - ↑(up_ring_turns x i j) * 32) / ↑(up_ring_turns x i j) = up_job_unit job * ((∑ x_1 ∈ range (up_ring_turns x i j), ↑{ job := job, block := x, tilt₀ := i, tilt₁ := j, twist := x_1 }.top) / (68719476736 * ↑(up_ring_turns x i j)) - 32)
    field
  --> k : ℕ;  hk : k ∈ range (up_ring_turns x i j)  ⊢ (long)
  simp only [B 0 two_pos, B 1 one_lt_two, mem_range] at hi hj' hk ⊢
  --> hi : i < up_rule_size (up_block_rule x 0) / 2;  hj' : j < up_rule_size (up_block_rule x 1)
  --> hk : k < up_ring_turns x i j  ⊢ (long)
  have key := Scene.re_mul_correlation_le
    ⟨⟨job, x, i, j, k⟩, P, C, C.wiring, hj, ⟨n, hn, hx⟩, hi, hj', hk⟩
  simp only [Scene.correlation, Scene.ends, up_dipole_length, up_job_dipole_div] at key
  exact key

/-- The sum over the whole grid is at most the number that the checker computes. -/
theorem sum_blockSum_le :
    ∑ x ∈ range up_blocks, up_block_weight x * blockSum P.J x ≤ up_residual_bound := by
  obtain ⟨first, last, runs⟩ := C.starts
  --> first : up_job_start 0 = 0;  last : up_job_start up_jobs = up_spins * up_spins * up_blocks
  --> runs : ∀ job < up_jobs, up_job_start job ≤ up_job_start (job + 1) ∧ up_job_block job + up_job_blocks job ≤ up_blocks
  let f (y : ℕ) := passSum P.J (y / up_blocks) (y % up_blocks)
  suffices ∀ n ≤ up_jobs, ∑ y ∈ range (up_job_start n), f y ≤ ∑ job ∈ range n, up_job_bound job by
    --> this : ∀ n ≤ up_jobs, ∑ y ∈ range (up_job_start n), f y ≤ ∑ job ∈ range n, up_job_bound job
    refine le_of_eq_of_le ?_ (this _ le_rfl)
    --> ⊢ ∑ x ∈ range up_blocks, up_block_weight x * blockSum P.J x = ∑ y ∈ range (up_job_start up_jobs), f y
    have := Math.sum_runs (fun _ => up_blocks) (up_spins * up_spins) f
    --> this : ∑ i ∈ range (∑ j ∈ range (up_spins * up_spins), up_blocks), f i = ∑ a ∈ range (up_spins * up_spins), ∑ b ∈ range up_blocks, f (∑ j ∈ range a, up_blocks + b)
    simp only [sum_const, card_range, smul_eq_mul] at this
    --> this : ∑ x ∈ range (up_spins * up_spins * up_blocks), f x = ∑ x ∈ range (up_spins * up_spins), ∑ x_1 ∈ range up_blocks, f (x * up_blocks + x_1)
    rw [last, this, sum_comm]
    --> ⊢ … = ∑ y ∈ range up_blocks, ∑ x ∈ range (up_spins * up_spins), f (x * up_blocks + y)
    exact sum_congr rfl fun x hx => by simp only [f, Math.digits_spec (mem_range.1 hx), sum_passSum]
  intro n hn
  --> n : ℕ;  hn : n ≤ up_jobs
  induction n with
  --> hn : 0 ≤ up_jobs  ⊢ ∑ y ∈ range (up_job_start 0), f y ≤ ∑ job ∈ range 0, up_job_bound job
  | zero => simp [first]
  | succ n ih =>
    --> ih : n ≤ up_jobs → ∑ y ∈ range (up_job_start n), f y ≤ ∑ job ∈ range n, up_job_bound job
    --> hn : n + 1 ≤ up_jobs
    --> ⊢ ∑ y ∈ range (up_job_start (n + 1)), f y ≤ ∑ job ∈ range (n + 1), up_job_bound job
    rw [sum_range_succ, ← Nat.add_sub_cancel' (runs n hn).1, sum_range_add, up_job_bound_eq n]
    --> ⊢ ∑ x ∈ range (up_job_start n), f x + ∑ x ∈ range (up_job_start (n + 1) - up_job_start n), f (up_job_start n + x) ≤ ∑ x ∈ range n, up_job_bound x + ∑ n_1 ∈ range (up_job_blocks n), up_block_weight (up_job_block n + n_1) * (up_job_unit n * blockBound n (up_job_block n + n_1))
    refine add_le_add (ih (by omega)) (sum_le_sum fun i hi => ?_)
    --> i : ℕ;  hi : i ∈ range (up_job_start (n + 1) - up_job_start n)
    --> ⊢ f (up_job_start n + i) ≤ up_block_weight (up_job_block n + i) * (up_job_unit n * blockBound n (up_job_block n + i))
    have digits := Math.digits_spec (a := up_job_start n / up_blocks)
      ((Nat.add_lt_add_left (mem_range.1 hi) _).trans_le (runs n hn).2)
    --> digits : (up_job_start n / up_blocks * up_blocks + (up_job_block n + i)) / up_blocks = up_job_start n / up_blocks ∧ (up_job_start n / up_blocks * up_blocks + (up_job_block n + i)) % up_blocks = up_job_block n + i
    rw [← add_assoc, up_job_block, Nat.div_add_mod', ← up_job_block] at digits
    --> digits : (up_job_start n + i) / up_blocks = up_job_start n / up_blocks ∧ (up_job_start n + i) % up_blocks = up_job_block n + i
    simpa only [f, digits] using passSum_le C P hn (mem_range.1 hi)

end Jellium.TwoSided

end Jellium.Upper.TwoSided.JobBound

/-!
----------------------------------------------------------------------------------------------------
# Chapter 10. From the Coulomb integral to the grid

The integral over two dipoles becomes a sum over their lengths, their distance and three angles.

The multiplier turns a dipole into a *charge*. The certificate numbers those of the shells first,
then that of a point, and then those of the long dipoles, which aren't solved.

* `TwoSided.Charges`: The charge of a dipole
* `TwoSided.Lengths`: The energy as an integral over two lengths, and as a sum over a fine grid
* `Dipoles.Reach`: The `L²` norm of the Coulomb energy of two charges, outside a ball
* `TwoSided.Distances`: One pair of shells: from the integral over their distance to a finite sum
* `TwoSided.Restriction`: Plancherel's inequality on a few spheres
* `TwoSided.Truncation`: One pair of shells is a finite sum
* `TwoSided.Zones`: Near and far zones
* `TwoSided.Clustering`: The correlations of two dipoles are integrable
* `Kinetic.Meter`: The series of the certificate define a state
* `TwoSided.Kinship`: A priori bounds on the terms with several quanta
* `TwoSided.Haze`: The partial waves of the charge of a dipole
* `TwoSided.ChargeTables`: The charges of the certificate, and what their tables mean
* `TwoSided.FlatTop`: An entire window with a flat top
* `TwoSided.Windowed`: The size of a correlation under a window
* `TwoSided.Continued`: The correlation of two dipoles, for a complex length, axis or distance
* `TwoSided.Knots`: From a fine grid of lengths to a few shells
* `TwoSided.Spreading`: A hole spreads over a sphere
* `TwoSided.Long`: The residual of a long dipole is small
* `TwoSided.PairSums`: The residual of all pairs of charges, as a sum over distances
* `Angles.Circle`: Rules for a tilt and for an azimuth
* `Angles.Tilted`: Tilted axial harmonics
* `Angles.Isotropic`: Isotropic functions of two axes and a distance
* `Angles.Degrees`: Leaving out high degrees of the Coulomb energy
* `Angles.Grid`: The grid of three angles
* `Angles.Block`: The angles of one block
* `Angles.Rounded`: The partial waves of the Coulomb energy, in fixed point
* `Angles.Smooth`: The residual as a function of the axes
* `Angles.Sweep`: Sweeping the distance
* `TwoSided.Phases`: A radial function between the ends of two dipoles, in partial waves
* `Angles.Sums`: From the windows to the blocks
-/

section Jellium.Upper.TwoSided.Charges

/-!
# The charge of a dipole

After the multiplier `W = exp (i θ)`, the dipole `x` carries a neutral charge. Its Fourier transform
at `q` is the kernel of `W(k + q / 2) / W(k - q / 2) - 1` at `x`.

A `Multiplier` is such a `θ`, with bounds at complex momenta. These make the charge analytic in `q`
and in the length of the dipole, and exponentially small for long ones (`Multiplier.isCharge`,
`Multiplier.charge_bounds`).
-/

open MeasureTheory Real Metric Jellium.Math Jellium.Growth Jellium.Kick Jellium.Dipoles
open Complex (I)
open scoped Shortcuts ComplexConjugate RealInnerProductSpace

namespace Jellium.TwoSided

/-- A radial phase, whose imaginary part is at most `swing` in the tube of width `κ`. There `mass`
bounds the integral of its `endShare`, and `slope` chooses its Gaussian envelope. -/
structure Multiplier where
  θ : Radial
  (κ slope swing mass : ℝ)
  width_pos : 0 < θ.width
  lt_κ : 1 / 4 < κ
  slope_mem : slope ∈ Set.Ioo 0 1
  im_le : ∀ {t x y}, IsSquareOf t x y → |y| ≤ κ → |(θ.ofSq t).im| ≤ swing
  endShare_le : OnStrip θ.extend κ endShare mass

/-- An entire function of a Schwartz function is again one, apart from a constant. We need this for
`exp (i θ) - 1`. -/
theorem isSchwartz_comp {f : Space → ℂ} {g : ℂ → ℂ} (hf : IsSchwartz f) (hg : Differentiable ℂ g) :
    IsSchwartz fun x => g (f x) - g 0 := …  -- left out, as it's much like another proof

theorem re_real_smul (c : ℝ) (p : ComplexPoint) :
    (c • p).re = c • p.re ∧ (c • p).im = c • p.im := by
  constructor <;> ext <;> simp [ComplexPoint.re, ComplexPoint.im]

theorem ofSpace_real_smul (c : ℝ) (x : Space) : ofSpace (c • x) = c • ofSpace x := by
  ext; /-> x✝ : Fin 3  ⊢ ofSpace (c • x) x✝ = (c • ofSpace x) x✝ -/ simp [ofSpace]

namespace Multiplier

variable (W : Multiplier)

/-- The rate of the Gaussian envelope of `W - 1` in the tube. -/
noncomputable def rate : ℝ := W.slope / (2 * W.θ.width ^ 2)

/-- The height of the Gaussian envelope of `W - 1` in the tube. -/
noncomputable def height : ℝ :=
  exp W.swing * (W.θ.height W.slope * exp (W.κ ^ 2 / W.slope / (2 * W.θ.width ^ 2)))

/-- The symbol `W`. -/
noncomputable def symbol (k : Space) : ℂ := .exp (W.θ.eval k * I)

/-- `W(k + s q / 2) ^ s` for complex vectors. -/
noncomputable def side (s : ℝ) (k q : ComplexPoint) : ℂ :=
  .exp (s * W.θ.ofSq (∑ i, (k + (s / 2) • q) i ^ 2) * I)

/-- The transform of the charge of the dipole `x`. -/
noncomputable def charge : Charge := fun x q => kernelOf (pairSymbol W.symbol q · - 1) x

theorem κ_pos : 0 < W.κ := by linarith [W.lt_κ]

theorem rate_pos : 0 < W.rate := div_pos W.slope_mem.1 (mul_pos two_pos (pow_pos W.width_pos 2))

/-- `exp (i θ)` is an admissible multiplier. -/
theorem isSymbol : IsSymbol W.symbol :=
  ⟨by simpa [symbol] using
        isSchwartz_comp (g := fun z => .exp (z * I)) (Radial.isSchwartz W.width_pos) (by fun_prop),
    fun k => by rw [symbol, symbol, W.θ.eval_congr (norm_neg k)],
    fun _ => Complex.norm_exp_ofReal_mul_I _⟩

@[fun_prop]
theorem differentiable_side (s : ℝ) :
    Differentiable ℂ fun p : ComplexPoint × ComplexPoint => W.side s p.1 p.2 := by
  simp only [side, Pi.add_apply, Pi.smul_apply, Complex.real_smul]; /-> ⊢ Differentiable ℂ fun p => Complex.exp (↑s * W.θ.ofSq (∑ x, (p.1 x + ↑(s / 2) * p.2 x) ^ 2) * I) -/ fun_prop

@[fun_prop]
theorem continuous_side (s : ℝ) :
    Continuous fun p : ComplexPoint × ComplexPoint => W.side s p.1 p.2 :=
  (W.differentiable_side s).continuous

/-- The value at real momenta. -/
theorem side_ofSpace (s : ℝ) (k q : Space) :
    W.side s (ofSpace k) (ofSpace q) = .exp (s * W.θ.eval (k + (s / 2) • q) * I) := by
  rw [side, ← ofSpace_real_smul, ← ofSpace_add, Radial.ofReal_eval, ← Complex.ofReal_pow,
    EuclideanSpace.real_norm_sq_eq]
  --> ⊢ Complex.exp (↑s * W.θ.ofSq (∑ i, ofSpace (k + (s / 2) • q) i ^ 2) * I) = Complex.exp (↑s * W.θ.ofSq ↑(∑ i, (k + (s / 2) • q).ofLp i ^ 2) * I)
  simp only [ofSpace, Complex.ofReal_sum, Complex.ofReal_pow]

theorem pairSymbol_eq (k q : Space) :
    pairSymbol W.symbol q k =
      W.side 1 (ofSpace k) (ofSpace q) * W.side (-1) (ofSpace k) (ofSpace q) := by
  simp [pairSymbol, side_ofSpace, symbol, ← Complex.exp_conj, neg_div]

/-- In the tube, `W` is bounded, and `W - 1` has a Gaussian envelope. -/
theorem norm_side_le {k q : ComplexPoint} (h : ‖k.im‖ + ‖q.im‖ / 2 ≤ W.κ) (s : ℝ)
    (hs : |s| = 1 := by simp) :
    ‖W.side s k q‖ ≤ exp W.swing ∧
    ‖W.side s k q - 1‖ ≤ W.height * gaussian W.rate (k.re + (s / 2) • q.re) := by
  have hy : ‖(k + (s / 2) • q).im‖ ≤ W.κ := (norm_add_le_of_le (a₁ := k.im)
    (a₂ := ((s / 2) • q).im) le_rfl (by simp [re_real_smul, norm_smul, hs, inv_mul_eq_div])).trans h
  rw [side, ← (re_real_smul _ _).1, ← ComplexPoint.re_add]
  --> ⊢ ‖Complex.exp (↑s * W.θ.ofSq (∑ i, (k + (s / 2) • q) i ^ 2) * I)‖ ≤ rexp W.swing ∧ ‖Complex.exp (↑s * W.θ.ofSq (∑ i, (k + (s / 2) • q) i ^ 2) * I) - 1‖ ≤ W.height * gaussian W.rate (k + (s / 2) • q).re
  generalize k + (s / 2) • q = p at *
  --> p : ComplexPoint;  hy : ‖p.im‖ ≤ W.κ
  --> ⊢ ‖Complex.exp (↑s * W.θ.ofSq (∑ i, p i ^ 2) * I)‖ ≤ rexp W.swing ∧ ‖Complex.exp (↑s * W.θ.ofSq (∑ i, p i ^ 2) * I) - 1‖ ≤ W.height * gaussian W.rate p.re
  have sq : IsSquareOf (∑ i, p i ^ 2) ‖p.re‖ ‖p.im‖ := by
    simpa only [ComplexPoint.re, ComplexPoint.im, Complex.re_add_im] using
      isSquareOf_vector p.re p.im
  have h₁ := W.im_le sq (by rwa [abs_norm])
  --> h₁ : |(W.θ.ofSq (∑ i, p i ^ 2)).im| ≤ W.swing
  have h₂ := W.θ.norm_ofSq_le sq W.slope_mem
  --> h₂ : ‖W.θ.ofSq (∑ i, p i ^ 2)‖ ≤ W.θ.height W.slope * rexp ((‖p.im‖ ^ 2 / W.slope - W.slope * ‖p.re‖ ^ 2) / (2 * W.θ.width ^ 2))
  generalize W.θ.ofSq _ = z at *
  --> z : ℂ;  h₁ : |z.im| ≤ W.swing
  --> h₂ : ‖z‖ ≤ W.θ.height W.slope * rexp ((‖p.im‖ ^ 2 / W.slope - W.slope * ‖p.re‖ ^ 2) / (2 * W.θ.width ^ 2))
  --> ⊢ ‖Complex.exp (↑s * z * I)‖ ≤ rexp W.swing ∧ ‖Complex.exp (↑s * z * I) - 1‖ ≤ W.height * gaussian W.rate p.re
  have hz : (s * z * I).re ≤ W.swing := (le_abs_self _).trans (by simpa [hs])
  have hb (w : ℂ) (hw : w.re ≤ W.swing) := w.norm_exp.trans_le (exp_le_exp.2 hw)
  --> hb : ∀ (w : ℂ), w.re ≤ W.swing → ‖Complex.exp w‖ ≤ rexp W.swing
  have key := (convex_halfSpace_re_le W.swing).norm_image_sub_le_of_norm_hasDerivWithin_le (x := 0)
    (fun w _ => w.hasDerivAt_exp.hasDerivWithinAt) hb ((abs_nonneg _).trans h₁) hz
  --> key : ‖Complex.exp (↑s * z * I) - Complex.exp 0‖ ≤ rexp W.swing * ‖↑s * z * I - 0‖
  simp only [Complex.exp_zero, sub_zero, norm_mul, Complex.norm_I, Complex.norm_real, norm_eq_abs,
    hs, one_mul, mul_one] at key
  --> key : ‖Complex.exp (↑s * z * I) - 1‖ ≤ rexp W.swing * ‖z‖
  rw [height, mul_assoc (exp _), mul_assoc (W.θ.height _), gaussian, ← exp_add, rate]
  --> ⊢ … ∧ ‖Complex.exp (↑s * z * I) - 1‖ ≤ rexp W.swing * (W.θ.height W.slope * rexp (W.κ ^ 2 / W.slope / (2 * W.θ.width ^ 2) + -(W.slope / (2 * W.θ.width ^ 2)) * ‖p.re‖ ^ 2))
  refine ⟨hb _ hz,
    key.trans (mul_le_mul_of_nonneg_left
      (h₂.trans (mul_le_mul_of_nonneg_left (exp_le_exp.2 ?_)
        (nonneg_of_mul_nonneg_left ((norm_nonneg _).trans h₂) (exp_pos _)))) (exp_pos _).le)⟩
  --> ⊢ (‖p.im‖ ^ 2 / W.slope - W.slope * ‖p.re‖ ^ 2) / (2 * W.θ.width ^ 2) ≤ … + …
  have := W.slope_mem.1
  --> this : 0 < W.slope
  linear_combination pow_le_pow_left₀ (norm_nonneg _) hy 2 / W.slope / (2 * W.θ.width ^ 2)

theorem height_nonneg : 0 ≤ W.height :=
  nonneg_of_mul_nonneg_left ((norm_nonneg _).trans
      (W.norm_side_le (k := ofSpace 0) (q := ofSpace 0) (by simp [W.κ_pos.le]) 1).2)
    (gaussian_pos _ _)

/-- Two Gaussians, at `± q / 2`. -/
noncomputable def lumps (a : ℝ) (q k : Space) : ℝ :=
  gaussian a (k + (1 / 2 : ℝ) • q) + gaussian a (k + (-1 / 2 : ℝ) • q)

theorem moments_lumps {a Q : ℝ} (ha : 0 < a) {q : Space} (hq : ‖q‖ ≤ Q) (Y : ℝ) :
    Moments Y (lumps a q) (2 * (exp (Y * (Q / 2) + Y ^ 2 / (4 * a)) * gaussianMass a)) := by
  rw [two_mul]
  --> ⊢ Moments Y (lumps a q) (… * gaussianMass a + rexp (Y * (Q / 2) + Y ^ 2 / (4 * a)) * gaussianMass a)
  refine .add (moments_gaussian ha ?_) (moments_gaussian ha ?_) <;>
    norm_num [norm_smul] <;> linarith

/-- One wider envelope serves for all nearby `q`. -/
theorem lumps_le {a : ℝ} (ha : 0 ≤ a) {q q' : Space} (h : ‖q' - q‖ ≤ 1 / 2) (k : Space) :
    lumps a q k ≤ exp (a / 16) * lumps (a / 2) q' k := by
  have key (s : ℝ) (hs : |s| = 1 / 2) :
      gaussian a (k + s • q) ≤ exp (a / 16) * gaussian (a / 2) (k + s • q') := by
    have := norm_le_norm_add_norm_sub' (k + s • q') (k + s • q)
    --> this : ‖k + s • q'‖ ≤ ‖k + s • q‖ + ‖k + s • q' - (k + s • q)‖
    rw [add_sub_add_left_eq_sub, ← smul_sub, norm_smul, norm_eq_abs, hs] at this
    --> this : ‖k + s • q'‖ ≤ ‖k + s • q‖ + 1 / 2 * ‖q' - q‖
    rw [gaussian, gaussian, ← exp_add, exp_le_exp]
    --> ⊢ -a * ‖k + s • q‖ ^ 2 ≤ a / 16 + -(a / 2) * ‖k + s • q'‖ ^ 2
    linear_combination a / 2 * (pow_le_pow_left₀ (norm_nonneg _)
      (show ‖k + s • q'‖ ≤ ‖k + s • q‖ + 1 / 4 by linarith) 2).trans add_sq_le
  exact (add_le_add (key _ (by norm_num)) (key _ (by norm_num))).trans (mul_add ..).ge

/-- The symbol of the charge is concentrated near `k = ± q / 2`. -/
theorem norm_ratio_le {k q : ComplexPoint} (h : ‖k.im‖ + ‖q.im‖ / 2 ≤ W.κ) :
    ‖W.side 1 k q * W.side (-1) k q - 1‖ ≤ W.height * exp W.swing * lumps W.rate q.re k.re := by
  have h₁ := one_le_exp ((abs_nonneg _).trans (W.im_le (isSquareOf_sq 0) (by simp [W.κ_pos.le])))
  --> h₁ : 1 ≤ rexp W.swing
  exact (congrArg norm (by ring)).trans_le
    ((norm_add_le_of_le (norm_mul_le_of_le (W.norm_side_le h 1).2 (W.norm_side_le h (-1)).1)
      (norm_mul_le_of_le (W.norm_side_le h (-1)).2 (norm_one.trans_le h₁))).trans_eq
      (by unfold lumps; /-> ⊢ W.height * gaussian W.rate (k.re + (1 / 2) • q.re) * rexp W.swing + W.height * gaussian W.rate (k.re + (-1 / 2) • q.re) * rexp W.swing = W.height * rexp W.swing * (gaussian W.rate (k.re + (1 / 2) • q.re) + gaussian W.rate (k.re + (-1 / 2) • q.re)) -/ ring))

/-- The charge is neutral, so Schwarz's lemma gains a factor `q`. -/
theorem tube_pairSymbol (q : Space) :
    Tube (W.κ - 1 / 8) (fun k =>
        min 1 (4 * ‖q‖) * (W.height * exp W.swing * (exp (W.rate / 16) * lumps (W.rate / 2) q k)))
      (pairSymbol W.symbol q · - 1) := by
  simp only [pairSymbol_eq]
  --> ⊢ Tube (W.κ - 1 / 8) … fun x => W.side 1 (ofSpace x) (ofSpace q) * W.side (-1) (ofSpace x) (ofSpace q) - 1
  refine tube_of_entire (G := fun k => W.side 1 k (ofSpace q) * W.side (-1) k (ofSpace q) - 1)
    (by linarith [W.lt_κ]) (by fun_prop) fun k hk => ?_
  --> k : ComplexPoint;  hk : ‖k.im‖ ≤ W.κ - 1 / 8
  --> ⊢ ‖W.side 1 k (ofSpace q) * W.side (-1) k (ofSpace q) - 1‖ ≤ min 1 (4 * ‖q‖) * (W.height * rexp W.swing * (rexp (W.rate / 16) * lumps (W.rate / 2) q k.re))
  have key {p : ComplexPoint} (h : ‖p.im‖ ≤ 1 / 4) (h' : ‖q - p.re‖ ≤ 1 / 2) :=
    (W.norm_ratio_le (k := k) (q := p) (by linarith)).trans (mul_le_mul_of_nonneg_left
      (lumps_le W.rate_pos.le h' _) (mul_nonneg W.height_nonneg (exp_pos _).le))
  --> key : ∀ {p : ComplexPoint}, ‖p.im‖ ≤ 1 / 4 → ‖q - p.re‖ ≤ 1 / 2 → ‖W.side 1 k p * W.side (-1) k p - 1‖ ≤ W.height * rexp W.swing * (rexp (W.rate / 16) * lumps (W.rate / 2) q k.re)
  rcases le_or_gt 1 (4 * ‖q‖) with h | h
  --> h : 1 ≤ 4 * ‖q‖
  · rw [min_eq_left h, one_mul]; /-> ⊢ … ≤ W.height * rexp W.swing * … -/ exact key (by simp) (by simp)
  --> h : 4 * ‖q‖ < 1
  obtain ⟨ω, hω⟩ := exists_dir q
  --> ω : Dir;  hω : ‖q‖ • ↑ω = q
  let g (z : ℂ) := W.side 1 k (z • ofSpace ω) * W.side (-1) k (z • ofSpace ω)
  have g₀ : g 0 = 1 := by simp [g, side, ← Complex.exp_add]
  have := Complex.dist_le_div_mul_dist_of_mapsTo_ball (f := g) (c := 0) (R₁ := 1 / 4) (z := ‖q‖)
    (Differentiable.differentiableOn (by fun_prop)) (fun z hz => by
      --> z : ℂ;  hz : z ∈ ball 0 (1 / 4)  ⊢ g z ∈ closedBall (g 0) ?m.384
      rw [mem_ball_zero_iff] at hz
      --> hz : ‖z‖ < 1 / 4
      rw [g₀, mem_closedBall_iff_norm]
      --> ⊢ ‖g z - 1‖ ≤ ?m.518
      exact key
        (by rw [ComplexPoint.im_smul_ofSpace, ω.norm_smul]; /-> ⊢ |z.im| ≤ 1 / 4 -/ exact z.abs_im_le_norm.trans hz.le)
        ((norm_sub_le _ _).trans
          (by rw [ComplexPoint.re_smul_ofSpace, ω.norm_smul]; /-> ⊢ ‖q‖ + |z.re| ≤ 1 / 2 -/ linarith [z.abs_re_le_norm])))
    (by simp; /-> ⊢ ‖q‖ < 4⁻¹ -/ linarith)
  --> this : dist (g ↑‖q‖) (g 0) ≤ W.height * rexp W.swing * (rexp (W.rate / 16) * lumps (W.rate / 2) q k.re) / (1 / 4) * dist (↑‖q‖) 0
  rw [g₀, dist_zero_right, dist_eq_norm] at this
  --> this : ‖g ↑‖q‖ - 1‖ ≤ W.height * rexp W.swing * (rexp (W.rate / 16) * lumps (W.rate / 2) q k.re) / (1 / 4) * ‖↑‖q‖‖
  simp only [g, Complex.coe_smul, ← ofSpace_real_smul, hω, Complex.norm_real, norm_norm] at this
  --> this : ‖W.side 1 k (ofSpace q) * W.side (-1) k (ofSpace q) - 1‖ ≤ … * ‖q‖
  rw [min_eq_right h.le]
  --> ⊢ … ≤ 4 * ‖q‖ * …
  linear_combination this

/-- A bound on the charge at wave numbers up to `Q`, for lengths in the strip of width `Y`. -/
noncomputable def envelope (Y Q : ℝ) : ℝ :=
  W.height * exp W.swing * (exp (W.rate / 16) *
      (2 * (exp (Y * (Q / 2) + Y ^ 2 / (4 * (W.rate / 2))) * gaussianMass (W.rate / 2)))) /
    (2 * π) ^ 3

theorem envelope_nonneg (Y Q : ℝ) : 0 ≤ W.envelope Y Q := by
  have := W.height_nonneg; unfold envelope gaussianMass; /-> this : 0 ≤ W.height  ⊢ 0 ≤ W.height * rexp W.swing * (rexp (W.rate / 16) * (2 * (rexp (Y * (Q / 2) + Y ^ 2 / (4 * (W.rate / 2))) * √(π / (W.rate / 2)) ^ 3))) / (2 * π) ^ 3 -/ positivity

/-- The charge is neutral, analytic in the length, and exponentially small for long dipoles. -/
theorem charge_bounds (q : Space) :
    (∀ x, ‖W.charge x q‖ ≤ W.envelope 0 0 * exp (-((W.κ - 1 / 8) * ‖x‖)) * min 1 (4 * ‖q‖)) ∧
    ∀ {Y Q} (n : Dir), 0 < Y → ‖q‖ ≤ Q →
      Strip Y (fun z => W.envelope Y Q * exp (-((W.κ - 1 / 8) * |z.re|)) * min 1 (4 * ‖q‖))
        fun d => W.charge (d • n) q := by
  have hm {Q} (hq : ‖q‖ ≤ Q) (Y) :=
    (((moments_lumps (half_pos W.rate_pos) hq Y).const_mul (exp_pos (W.rate / 16)).le).const_mul
      (mul_nonneg W.height_nonneg (exp_pos W.swing).le)).const_mul
      (M := min 1 (4 * ‖q‖)) (by positivity)
  --> hm : ∀ {Q : ℝ}, ‖q‖ ≤ Q → ∀ (Y : ℝ), Moments Y (fun x => min 1 (4 * ‖q‖) * (W.height * rexp W.swing * (rexp (W.rate / 16) * lumps (W.rate / 2) q x))) (min 1 (4 * ‖q‖) * (W.height * rexp W.swing * (rexp (W.rate / 16) * (2 * (rexp (Y * (Q / 2) + Y ^ 2 / (4 * (W.rate / 2))) * gaussianMass (W.rate / 2))))))
  have hc := (Complex.norm_of_nonneg (inv_pos.2 (pow_pos two_pi_pos 3)).le).le
  --> hc : ‖↑((2 * π) ^ 3)⁻¹‖ ≤ ((2 * π) ^ 3)⁻¹
  exact ⟨fun x => (norm_mul_le_of_le hc
      ((W.tube_pairSymbol q).norm_hat_le (hm le_rfl 0).integral_le x)).trans_eq
      (by simp only [envelope, zero_mul]; /-> x : Space  ⊢ ((2 * π) ^ 3)⁻¹ * (min 1 (4 * ‖q‖) * (W.height * rexp W.swing * (rexp (W.rate / 16) * (2 * (rexp (0 + 0 ^ 2 / (4 * (W.rate / 2))) * gaussianMass (W.rate / 2))))) * rexp (-((W.κ - 1 / 8) * ‖x‖))) = W.height * rexp W.swing * (rexp (W.rate / 16) * (2 * (rexp (0 + 0 ^ 2 / (4 * (W.rate / 2))) * gaussianMass (W.rate / 2)))) / (2 * π) ^ 3 * rexp (-((W.κ - 1 / 8) * ‖x‖)) * min 1 (4 * ‖q‖) -/ ring),
    fun n hY hq => (((W.tube_pairSymbol q).strip_hat hY (hm hq _) n).const_mul hc).mono fun _ _ =>
      le_of_eq (by unfold envelope; ring)⟩

theorem charge_zero (x : Space) : W.charge x 0 = 0 := by simpa using (W.charge_bounds 0).1 x

theorem norm_charge_le (x q : Space) :
    ‖W.charge x q‖ ≤ W.envelope 0 0 * exp (-((W.κ - 1 / 8) * ‖x‖)) :=
  ((W.charge_bounds q).1 x).trans
    (mul_le_of_le_one_right (mul_nonneg (W.envelope_nonneg 0 0) (exp_pos _).le) (min_le_left _ _))

/-- A bound on the charge for complex wave vectors. -/
noncomputable def peak : ℝ := 2 * W.mass / (2 * π) ^ 3

/-- The two momenta of the symbol may both be shifted into the tube. -/
theorem strip_kernelOf (x q u v : Space) {Y : ℝ} (hY : 0 < Y) (h : Y * (‖u‖ + ‖v‖ / 2) ≤ W.κ) :
    Strip Y (fun _ => W.peak) fun t =>
      kernelOf (fun k => pairSymbol W.symbol (q + t • v) (k + t • u) - 1) x := by
  simp only [peak, div_eq_inv_mul]
  --> ⊢ Strip Y (fun x => ((2 * π) ^ 3)⁻¹ * (2 * W.mass)) …
  let p (s : ℝ) (z : ℂ) := z • ofSpace u + (s / 2) • (ofSpace q + z • ofSpace v)
  let g (k) (z : ℂ) :=
    Complex.exp ((W.θ.extend (ofSpace k + p 1 z) - W.θ.extend (ofSpace k + p (-1) z)) * I) - 1
  have hs (k) : Strip Y (‖g k ·‖) fun t => pairSymbol W.symbol (q + t • v) (k + t • u) - 1 :=
    .of_entire (g := g k) hY (by fun_prop) (fun t => by
      --> k : Space;  t : ℝ  ⊢ g k ↑t = pairSymbol W.symbol (q + t • v) (k + t • u) - 1
      simp [g, p, pairSymbol_eq, side, ← Complex.exp_add, Radial.extend, ComplexPoint.dot, ofSpace,
        sq, sub_mul, ← sub_eq_add_neg, add_assoc]) fun _ _ => le_rfl
  refine .const_mul (.integral hY (fun k => (hs k).const_mul (norm_fourierWave x k).le)
      (fun _ => Continuous.measurable (by simp only [pairSymbol_eq]; fun_prop)) fun z hz => ?_)
    (Complex.norm_of_nonneg (by positivity)).le
  --> z : ℂ;  hz : |z.im| < Y
  --> ⊢ ∃ E, Integrable E volume ∧ (∀ᵐ (x : Space), 1 * ‖g x z‖ ≤ E x) ∧ ∫ (x : Space), E x ∂volume ≤ 2 * W.mass
  have b (s : ℝ) (hs : |s| = 1) := W.endShare_le (-p s z) (by
    --> s : ℝ;  hs : |s| = 1  ⊢ ‖(-p s z).im‖ ≤ W.κ
    rw [show (-p s z).im = -z.im • (u + (s / 2) • v) by
      ext; simp [p, ComplexPoint.im, ofSpace]; /-> i✝ : Fin 3  ⊢ -(s / 2 * (z.im * v.ofLp i✝)) + -(z.im * u.ofLp i✝) = -(z.im * u.ofLp i✝) + -(z.im * (s / 2 * v.ofLp i✝)) -/ ring]
    --> ⊢ ‖-z.im • (u + (s / 2) • v)‖ ≤ W.κ
    grw [norm_smul, norm_neg, norm_eq_abs, norm_add_le, hz.le, ← h]
    --> ⊢ Y * (‖u‖ + ‖(s / 2) • v‖) ≤ Y * (‖u‖ + ‖v‖ / 2)
    simp [norm_smul, hs, inv_mul_eq_div])
  --> b : ∀ (s : ℝ), |s| = 1 → IntegralLe (fun t => endShare (W.θ.extend (ofSpace t - -p s z))) W.mass
  obtain ⟨G, i, le, total⟩ := (b 1 abs_one).add (b (-1) (by simp))
  --> G : Space → ℝ;  i : Integrable G volume
  --> le : ∀ (t : Space), (fun t => endShare (W.θ.extend (ofSpace t - -p 1 z)) + endShare (W.θ.extend (ofSpace t - -p (-1) z))) t ≤ G t
  --> total : ∫ (t : Space), G t ≤ W.mass + W.mass
  simp only [sub_neg_eq_add] at le
  --> le : ∀ (t : Space), endShare (W.θ.extend (ofSpace t + p 1 z)) + endShare (W.θ.extend (ofSpace t + p (-1) z)) ≤ G t
  exact ⟨G, i, .of_forall fun k => (one_mul _).trans_le ((norm_exp_sub_le _ _).2.trans (le k)),
    by linarith⟩

/-- The charge of a long dipole is exponentially small. -/
theorem norm_charge_le_peak (x q : Space) : ‖W.charge x q‖ ≤ W.peak * exp (-(W.κ * ‖x‖)) := by
  obtain ⟨ω, hω⟩ := exists_dir x
  --> ω : Dir;  hω : ‖x‖ • ↑ω = x
  have hx : ⟪x, ω.1⟫ = ‖x‖ := by nth_rw 1 [← hω]; /-> ⊢ ⟪‖x‖ • ↑ω, ↑ω⟫ = ‖x‖ -/ simp [inner_smul_left]
  rw [← abs_norm x]
  --> ⊢ ‖W.charge x q‖ ≤ W.peak * rexp (-(W.κ * |‖x‖|))
  refine ((W.strip_kernelOf x q ω 0 W.κ_pos (by simp)).congr fun t => ?_).amplitude_le
  --> t : ℝ
  --> ⊢ kernelOf (fun k => pairSymbol W.symbol (q + t • 0) (k + t • ↑ω) - 1) x = Complex.exp (↑‖x‖ * ↑t * I) * W.charge x q
  simp only [smul_zero, add_zero, charge, kernelOf, hat_comp_add (pairSymbol W.symbol q · - 1)]
  --> ⊢ ↑((2 * π) ^ 3)⁻¹ * (fourierWave x (-(t • ↑ω)) * hat (fun x => pairSymbol W.symbol q x - 1) x) = Complex.exp (↑‖x‖ * ↑t * I) * (↑((2 * π) ^ 3)⁻¹ * hat (fun x => pairSymbol W.symbol q x - 1) x)
  rw [mul_left_comm]
  --> ⊢ fourierWave x (-(t • ↑ω)) * … = Complex.exp (↑‖x‖ * ↑t * I) * (↑((2 * π) ^ 3)⁻¹ * hat (fun x => pairSymbol W.symbol q x - 1) x)
  simp [fourierWave, inner_smul_right, hx, mul_comm t]

/-- The transform extends to twice the tube of `W`, since only `q / 2` enters. -/
theorem isCharge : IsCharge (2 * W.κ) W.peak W.charge := by
  have hκ := mul_pos two_pos W.κ_pos
  --> hκ : 0 < 2 * W.κ
  have hH := mul_nonneg W.height_nonneg (exp_pos W.swing).le
  --> hH : 0 ≤ W.height * rexp W.swing
  have ht (k q) : ‖pairSymbol W.symbol q k - 1‖ ≤ W.height * exp W.swing * lumps W.rate q k := by
    rw [pairSymbol_eq]; /-> ⊢ ‖W.side 1 (ofSpace k) (ofSpace q) * W.side (-1) (ofSpace k) (ofSpace q) - 1‖ ≤ … -/ exact W.norm_ratio_le (by simp [W.κ_pos.le])
  have hu : Continuous fun p : Space × Space => pairSymbol W.symbol p.1 p.2 := by
    simp only [pairSymbol_eq]; /-> ⊢ Continuous fun p => W.side 1 (ofSpace p.2) (ofSpace p.1) * W.side (-1) (ofSpace p.2) (ofSpace p.1) -/ fun_prop
  have hc : Continuous fun p : Space × Space => W.charge p.1 p.2 :=
    .const_mul (continuous_iff_continuousAt.2 fun p =>
      continuousAt_of_dominated (.of_forall fun _ => Continuous.aestronglyMeasurable (by fun_prop))
        (((continuous_snd.tendsto p).eventually (closedBall_mem_nhds _ one_half_pos)).mono
          fun p' hp => .of_forall fun k => norm_mul_le_of_le (norm_fourierWave _ _).le
            ((ht k _).trans (mul_le_mul_of_nonneg_left
              (lumps_le W.rate_pos.le (mem_closedBall_iff_norm'.1 hp) k) hH)))
        ((((moments_lumps (half_pos W.rate_pos) (le_refl ‖p.2‖) 0).integral_le.1.const_mul
          _).const_mul _).const_mul _)
        (.of_forall fun _ => Continuous.continuousAt (by fun_prop))) _
  refine ⟨hc, fun x => ⟨Continuous.measurable (by fun_prop), fun q ω => ?_⟩, fun U x q => ?_⟩
  --> x q : Space;  ω : Dir  ⊢ Strip (2 * W.κ) (fun z => W.peak) fun t => W.charge x (q + t • ↑ω)
  · simpa only [smul_zero, add_zero, charge] using W.strip_kernelOf x q 0 ω hκ (by simp; /-> ⊢ 2 * W.κ * 2⁻¹ ≤ W.κ -/ linarith)
  --> U : Space ≃ₗᵢ[ℝ] Space;  x q : Space  ⊢ W.charge (U x) (U q) = W.charge x q
  · simp only [charge, kernelOf, ← hat_comp_isometry, Function.comp_def, pairSymbol_eq,
      side_ofSpace, ← U.map_smul, ← U.map_add, W.θ.eval_congr (U.norm_map _)]

end Multiplier

end Jellium.TwoSided

end Jellium.Upper.TwoSided.Charges

section Jellium.Upper.TwoSided.Lengths

/-!
# The energy as an integral over two lengths, and as a sum over a fine grid

The move spreads each electron into dipoles of all lengths (`Multiplier.coupling_conjugateBy`). At
low wave numbers their energy is an even, analytic and exponentially decreasing function of the
length, so the midpoint rule converges exponentially. High wave numbers hardly matter, since the
correlation `Γ` is analytic in the distance. The result is `Multiplier.norm_energy_sub_le`.
-/

open MeasureTheory Real Metric Jellium.Kick Jellium.Math Jellium.Dipoles
open Finset (range)
open scoped Shortcuts

namespace Jellium.TwoSided

variable {Γ : Dipole → Dipole → ℂ} {ρ' : Charge} {A K M Y Q c κ : ℝ}

/-- `Γ` is at most `M` in `L²` when the ends of its first dipole have imaginary parts below `Y`. -/
def IsAnalytic (Γ : Dipole → Dipole → ℂ) (Y M : ℝ) : Prop :=
  ∀ (A B v : Dipole) (Y' : ℝ),
    0 < Y' → Y' * ‖v‖ ≤ Y → StripL2 Y' (fun _ => M) fun t r => Γ ((r, r) + (A + t • v)) B

/-- Each end moves by half of the length, so the strip for lengths is twice as wide. -/
theorem IsAnalytic.length (h : IsAnalytic Γ Y M) (hY : 0 < Y) (d' : ℝ) (n n' : Dir) :
    StripL2 (2 * Y) (fun _ => M) (onShells Γ · d' (n, n')) := by
  unfold onShells
  --> ⊢ StripL2 (2 * Y) (fun x => M) fun x r => Γ ((r, r) + centred (x • (↑n, ↑n').1)) (centred (d' • (↑n, ↑n').2))
  simpa [centred, smul_comm (2⁻¹ : ℝ)] using h 0 (centred (d' • n')) (centred n) (2 * Y)
    (by positivity) (by simp [centred, norm_smul]; /-> ⊢ 2 * Y * 2⁻¹ ≤ Y -/ linarith)

theorem _root_.Jellium.Dipoles.IsCorrelation.flip (h : IsCorrelation Γ) :
    IsCorrelation fun A B => Γ B A :=
  ⟨h.1.comp Prod.swap, fun _ _ _ => h.2 ..,
    h.3.imp fun _ hC B A => by
      simp only [← h.shift]
      exact ⟨(hC A B).1.comp_neg,
        (integral_neg_eq_self (fun r => ‖Γ ((r, r) + B) A‖) _).trans_le (hC A B).2⟩⟩

/-- Moving the first electron gives a correlation again, and commutes with the Fourier transform in
its position. -/
theorem _root_.Jellium.Dipoles.IsCorrelation.conjugateBy (h : IsCorrelation Γ) (W : Weight Space) :
    IsCorrelation (fun A B => conjugateBy W (Γ · B) A) ∧
    ∀ B q A, bloch (conjugateBy W (Γ · B)) q A = conjugateBy W (bloch (Γ · B) q) A :=
  have ⟨_, hC⟩ := h.3
  have k (B) := shortRange_avg W.pair (fun _ => (Γ · B)) id
    (h.1.comp fun p : Dipole × Dipole => (p.2 - p.1, B)).1 fun _ => hC B
  ⟨⟨(h.1.comp fun p : (Dipole × Dipole) × Dipole => (p.1.1 - p.2, p.1.2)).avg _,
      by simp only [Kick.conjugateBy, add_sub_assoc, h.2, implies_true], _, fun B => (k B).1⟩,
    fun B => (k B).2⟩

/-- The potential of a neutral charge is square integrable. -/
theorem normLe_coulombHat_mul {g : Space → ℂ} (hg : Measurable g)
    (hA : 0 ≤ A) (h : ∀ q, ‖g q‖ ≤ A * min 1 (4 * ‖q‖)) :
    NormLe volume (fun q => coulombHat q * g q) (√((2 * π) ^ 3) * (8 * A)) := by
  have h₄ : (0 : ℝ) < 1 / 4 := by norm_num
  obtain ⟨i₁, i₂⟩ := integrable_coulombHat_parts h₄
  --> i₁ : Integrable (fun q => if ‖q‖ ≤ 1 / 4 then coulombHat q else 0) volume
  --> i₂ : Integrable (fun q => if ‖q‖ ≤ 1 / 4 then 0 else coulombHat q ^ 2) volume
  rw [← sqrt_sq (x := 8 * A) (by positivity), ← sqrt_mul (by positivity)]
  --> ⊢ NormLe volume (fun q => ↑(coulombHat q) * g q) √((2 * π) ^ 3 * (8 * A) ^ 2)
  refine .of_sq_le (Measurable.aestronglyMeasurable (by fun_prop))
    (((i₁.const_mul (64 * π)).fun_add i₂).const_mul (A ^ 2)) (.of_forall fun q => ?_) (le_of_eq ?_)
  --> q : Space
  --> ⊢ ‖↑(coulombHat q) * g q‖ ^ 2 ≤ A ^ 2 * ((64 * π * if ‖q‖ ≤ 1 / 4 then coulombHat q else 0) + if ‖q‖ ≤ 1 / 4 then 0 else coulombHat q ^ 2)
  · refine (pow_le_pow_left₀ (norm_nonneg _)
      (norm_mul_le_of_le (Complex.norm_of_nonneg (coulombHat_nonneg q)).le (h q)) 2).trans_eq ?_
    --> ⊢ (coulombHat q * (A * min 1 (4 * ‖q‖))) ^ 2 = …
    split_ifs
    --> h✝ : ‖q‖ ≤ 1 / 4  ⊢ (coulombHat q * (A * min 1 (4 * ‖q‖))) ^ 2 = A ^ 2 * (64 * π * coulombHat q + 0)
    · rw [min_eq_right (by linarith), coulombHat]; field_simp; /-> ⊢ 4 ^ 4 * π ^ 2 * A ^ 2 / ‖q‖ ^ 2 = A ^ 2 * (4 * π ^ 2 * 64 / ‖q‖ ^ 2 + 0) -/ ring
    --> h✝ : ¬‖q‖ ≤ 1 / 4
    --> ⊢ (coulombHat q * (A * min 1 (4 * ‖q‖))) ^ 2 = A ^ 2 * (64 * π * 0 + coulombHat q ^ 2)
    · rw [min_eq_left (by linarith)]; /-> ⊢ (coulombHat q * (A * 1)) ^ 2 = A ^ 2 * (64 * π * 0 + coulombHat q ^ 2) -/ ring
  --> ⊢ ∫ (x : Space), A ^ 2 * ((64 * π * if ‖x‖ ≤ 1 / 4 then coulombHat x else 0) + if ‖x‖ ≤ 1 / 4 then 0 else coulombHat x ^ 2) = (2 * π) ^ 3 * (8 * A) ^ 2
  · rw [integral_const_mul, integral_add (i₁.const_mul _) i₂, integral_const_mul,
      integral_coulombHat_near h₄, integral_coulombHat_far h₄]
    --> ⊢ A ^ 2 * (64 * π * ((4 * π) ^ 2 * (1 / 4)) + (4 * π) ^ 3 / (1 / 4)) = (2 * π) ^ 3 * (8 * A) ^ 2
    ring

theorem plancherel_factor (a b : ℝ) :
    ‖((((2 * π) ^ 3)⁻¹ : ℝ) : ℂ)‖ * (√((2 * π) ^ 3) * a * (√((2 * π) ^ 3) * b)) = a * b := by
  rw [Complex.norm_of_nonneg (by positivity), mul_mul_mul_comm (√_), mul_self_sqrt (by positivity),
    inv_mul_cancel_left₀ (by positivity)]

/-- A bound on the integral of `exp (-(σ + 1 / 8) |x|)` over space, and on its sum over spheres. -/
noncomputable def sphereMass (σ c : ℝ) : ℝ := 512 * π * (c * geomTail (σ * c) 0)

theorem sq_mul_exp_le (κ x : ℝ) :
    x ^ 2 * exp (-((κ - 1 / 8) * |x|)) ≤ 128 * exp (-((κ - 1 / 4) * |x|)) :=
  (mul_le_mul_of_nonneg_right (sq_le_exp_abs (σ := 1 / 8) (by norm_num) x) (exp_pos _).le).trans_eq
    (by rw [mul_assoc, ← exp_add]; /-> ⊢ 2 / (1 / 8) ^ 2 * rexp (1 / 8 * |x| + -((κ - 1 / 8) * |x|)) = 128 * rexp (-((κ - 1 / 4) * |x|)) -/ ring_nf)

/-- The integral over space of a function of the length. -/
noncomputable def lengthIntegral (p : ℝ → ℂ) : ℂ := (4 * π : ℝ) * ∫ d : ℝ in .Ioi 0, d ^ 2 * p d

/-- `lengthIntegral` by the midpoint rule, with `N` steps of length `c`. -/
noncomputable def lengthSum (c : ℝ) (N : ℕ) (p : ℝ → ℂ) : ℂ :=
  ∑ i ∈ range N, (4 * π * c * midNode c i ^ 2 : ℝ) * p (midNode c i)

theorem lengthSum_eq (N : ℕ) (p : ℝ → ℂ) :
    lengthSum c N p = (4 * π : ℝ) * (c * ∑ i ∈ range N, midNode c i ^ 2 * p (midNode c i)) := by
  push_cast [lengthSum, Finset.mul_sum, mul_assoc]; /-> ⊢ ∑ x ∈ range N, 4 * (↑π * (↑c * (↑(midNode c x) ^ 2 * p (midNode c x)))) = ∑ x ∈ range N, 4 * (↑π * (↑c * (↑(midNode c x) ^ 2 * p (midNode c x)))) -/ rfl

theorem norm_sq_mul_le {z : ℂ} {d : ℝ} (hd : 0 ≤ d) (h : ‖z‖ ≤ K * exp (-((κ - 1 / 8) * |d|))) :
    ‖d ^ 2 * z‖ ≤ 128 * K * exp (-((κ - 1 / 4) * d)) := by
  have hK := nonneg_of_mul_nonneg_left ((norm_nonneg _).trans h) (exp_pos _)
  --> hK : 0 ≤ K
  have := sq_mul_exp_le κ d
  --> this : d ^ 2 * rexp (-((κ - 1 / 8) * |d|)) ≤ 128 * rexp (-((κ - 1 / 4) * |d|))
  rw [abs_of_nonneg hd] at this h
  --> h : ‖z‖ ≤ K * rexp (-((κ - 1 / 8) * d))
  --> this : d ^ 2 * rexp (-((κ - 1 / 8) * d)) ≤ 128 * rexp (-((κ - 1 / 4) * d))
  rw [norm_mul, norm_pow, Complex.norm_of_nonneg hd]
  --> ⊢ d ^ 2 * ‖z‖ ≤ 128 * K * rexp (-((κ - 1 / 4) * d))
  linear_combination d ^ 2 * h + K * this

/-- One geometric series bounds both the integral over the lengths and its midpoint rule. -/
theorem norm_lengths_le {p : ℝ → ℂ} (hκ : 1 / 4 < κ) (hc : 0 < c) (N : ℕ)
    (h : ∀ d, ‖p d‖ ≤ K * exp (-((κ - 1 / 8) * |d|))) :
    ‖lengthIntegral p‖ ≤ K * sphereMass (κ - 1 / 4) c ∧
    ‖lengthSum c N p‖ ≤ K * sphereMass (κ - 1 / 4) c := by
  have hK := nonneg_of_mul_nonneg_left ((norm_nonneg _).trans (h 0)) (exp_pos _)
  --> hK : 0 ≤ K
  replace h (d hd) := norm_sq_mul_le hd (h d)
  --> h : ∀ (d : ℝ), 0 ≤ d → ‖↑d ^ 2 * p d‖ ≤ 128 * K * rexp (-((κ - 1 / 4) * d))
  rw [← sub_pos] at hκ
  --> hκ : 0 < κ - 1 / 4
  generalize κ - 1 / 4 = σ at *
  --> σ : ℝ;  hκ : 0 < σ;  h : ∀ (d : ℝ), 0 ≤ d → ‖↑d ^ 2 * p d‖ ≤ 128 * K * rexp (-(σ * d))
  --> ⊢ ‖lengthIntegral p‖ ≤ K * sphereMass σ c ∧ ‖lengthSum c N p‖ ≤ K * sphereMass σ c
  have hr := exp_lt_one_iff.2 (neg_neg_of_pos (mul_pos hκ hc))
  --> hr : rexp (-(σ * c)) < 1
  rw [lengthSum_eq, show K * sphereMass σ c = 4 * π * (c * (128 * K * (1 - exp (-(σ * c)))⁻¹)) by
    unfold sphereMass geomTail; /-> ⊢ K * (512 * π * (c * (rexp (-(σ * c)) ^ 0 / (1 - rexp (-(σ * c)))))) = … -/ ring]
  --> ⊢ ‖lengthIntegral p‖ ≤ 4 * π * (c * (128 * K * (1 - rexp (-(σ * c)))⁻¹)) ∧ ‖↑(4 * π) * (↑c * ∑ i ∈ range N, ↑(midNode c i) ^ 2 * p (midNode c i))‖ ≤ 4 * π * (c * (128 * K * (1 - rexp (-(σ * c)))⁻¹))
  constructor <;> refine norm_mul_le_of_le (Complex.norm_of_nonneg (by positivity)).le ?_
  --> ⊢ ‖∫ (d : ℝ) in Set.Ioi 0, ↑d ^ 2 * p d‖ ≤ c * (128 * K * (1 - rexp (-(σ * c)))⁻¹)
  · simp only [← neg_mul] at h
    --> h : ∀ (d : ℝ), 0 ≤ d → ‖↑d ^ 2 * p d‖ ≤ 128 * K * rexp (-σ * d)
    refine (norm_integral_le_of_norm_le ((exp_neg_integrableOn_Ioi 0 hκ).const_mul _)
      (ae_restrict_of_forall_mem measurableSet_Ioi fun d hd => h d (le_of_lt hd))).trans ?_
    --> ⊢ ∫ (x : ℝ) in Set.Ioi 0, 128 * K * rexp (-σ * x) ≤ c * (128 * K * (1 - rexp (-(σ * c)))⁻¹)
    rw [integral_const_mul, integral_exp_mul_Ioi (neg_neg_of_pos hκ), mul_left_comm, mul_zero,
      exp_zero, neg_div_neg_eq]
    --> ⊢ 128 * K * (1 / σ) ≤ 128 * K * (c * (1 - rexp (-(σ * c)))⁻¹)
    exact mul_le_mul_of_nonneg_left
      ((div_le_div_iff₀ hκ (sub_pos.2 hr)).2 (by linarith [add_one_le_exp (-(σ * c))]))
      (by positivity)
  --> ⊢ ‖↑c * ∑ i ∈ range N, ↑(midNode c i) ^ 2 * p (midNode c i)‖ ≤ c * (128 * K * (1 - rexp (-(σ * c)))⁻¹)
  · refine norm_mul_le_of_le (Complex.norm_of_nonneg hc.le).le
      ((norm_sum_le_of_le _ fun i _ => (h _ (midNode_pos hc i).le).trans ?_).trans
        (sum_le_hasSum _ (fun _ _ => by positivity)
          ((hasSum_geometric_of_lt_one (exp_pos _).le hr).mul_left (128 * K))))
    --> i : ℕ;  x✝ : i ∈ range N  ⊢ 128 * K * rexp (-(σ * midNode c i)) ≤ 128 * K * rexp (-(σ * c)) ^ i
    rw [← exp_nat_mul]
    --> ⊢ 128 * K * rexp (-(σ * midNode c i)) ≤ 128 * K * rexp (↑i * -(σ * c))
    exact mul_le_mul_of_nonneg_left (exp_le_exp.2 (by linear_combination σ * mul_le_midNode hc i))
      (by positivity)

namespace Multiplier

variable (W : Multiplier)

/-- The charge of a dipole of length `d`, by its axis. -/
noncomputable def ofLength (d : ℝ) : Charge := fun n => W.charge (d • n)

theorem isCharge_ofLength (d : ℝ) : IsCharge (2 * W.κ) W.peak (W.ofLength d) := W.isCharge.scale d

/-- The multiplier on the first particle spreads a point into dipoles of all lengths. -/
theorem coupling_conjugateBy (h : IsCorrelation Γ) (h' : ρ'.Bdd) (d' : ℝ) :
    IntegrableOn (fun d : ℝ => d ^ 2 * coupling (W.ofLength d) ρ' (onShells Γ d d')) (.Ioi 0) ∧
    coupling (fun _ _ => 1) ρ'
        (onShells (fun A B => conjugateBy W.isSymbol.weight (Γ · B) A) 0 d') =
      coupling (fun _ _ => 1) ρ' (onShells Γ 0 d') +
        lengthIntegral fun d => coupling (W.ofLength d) ρ' (onShells Γ d d') := by
  obtain ⟨⟨hm', C, hC⟩, D, hD⟩ := And.intro h' h.3
  --> hm' : Measurable fun p => ρ' p.1 p.2;  C : ℝ;  hC : ∀ (x : Space × Space), ‖ρ' x.1 x.2‖ ≤ C;  D : ℝ
  --> hD : ∀ (B : Dipole), ShortRange D fun x => Γ x B
  have hm := W.isCharge.bdd.1
  --> hm : Measurable fun p => W.charge p.1 p.2
  have iw : Integrable fun x : Space => exp (-((W.κ - 1 / 8) * ‖x‖)) :=
    (integrable_fun_norm_addHaar volume (f := fun r => exp (-((W.κ - 1 / 8) * r)))).2 <| by
      --> ⊢ IntegrableOn (fun y => y ^ (Module.finrank ℝ Space - 1) • rexp (-((W.κ - 1 / 8) * y))) (Set.Ioi 0) volume
      simpa [-neg_sub] using integrableOn_rpow_mul_exp_neg_mul_rpow (s := 2) (p := 1)
        (b := W.κ - 1 / 8) (by norm_num) (by norm_num) (by linarith [W.lt_κ])
  replace iw := (iw.const_mul (W.envelope 0 0)).mul_const C
  --> iw : Integrable (fun x => W.envelope 0 0 * rexp (-((W.κ - 1 / 8) * ‖x‖)) * C) volume
  have bd (x n q) := norm_mul_le_of_le (W.norm_charge_le x q) (hC (n, -q))
  -- The charges fall exponentially with the length, so we may integrate in polar coordinates.
  --> bd : ∀ (x n q : Space), ‖W.charge x q * ρ' (n, -q).1 (n, -q).2‖ ≤ W.envelope 0 0 * rexp (-((W.κ - 1 / 8) * ‖x‖)) * C
  let e (x n' : Space) := interaction (fun q => W.charge x q * ρ' n' (-q)) fun r =>
    Γ ((r, r) + centred x) (centred (d' • n'))
  have i₁ : Integrable (fun p : Space × Dir => e p.1 p.2) (volume.prod 𝕊) :=
    (((h.family.comp fun p : Space × Dir => (centred p.1, centred (d' • p.2))).integrable_prod
      (c := fun p q => W.charge p.1 q * ρ' p.2 (-q)) (by fun_prop) (iw.comp_fst 𝕊)
      fun _ _ => bd ..).integral_prod_left :).const_mul _
  have hp := integral_polar i₁.integral_prod_left
  --> hp : IntegrableOn (fun r => r ^ 2 • ∫ (n : Dir), ∫ (y : Dir), e (r • ↑n, y).1 ↑(r • ↑n, y).2 ∂𝕊 ∂𝕊) (Set.Ioi 0) volume ∧ ∫ (x : Space), ∫ (y : Dir), e (x, y).1 ↑(x, y).2 ∂𝕊 = (4 * π) • ∫ (r : ℝ) in Set.Ioi 0, r ^ 2 • ∫ (n : Dir), ∫ (y : Dir), e (r • ↑n, y).1 ↑(r • ↑n, y).2 ∂𝕊 ∂𝕊
  have he (d : ℝ) : ∫ n, ∫ n', e (d • n) n' ∂𝕊 ∂𝕊 = _ :=
    (coupling_eq_iterated (W.isCharge_ofLength d).bdd h' (h.shells d d')).symm
  --> he : ∀ (d : ℝ), ∫ (n : Dir), ∫ (n' : Dir), e (d • ↑n) ↑n' ∂𝕊 ∂𝕊 = coupling (W.ofLength d) ρ' (onShells Γ d d')
  simp only [he, Complex.real_smul, Complex.ofReal_pow] at hp
  --> hp : IntegrableOn (fun r => ↑r ^ 2 * coupling (W.ofLength r) ρ' (onShells Γ r d')) (Set.Ioi 0) volume ∧ ∫ (x : Space), ∫ (y : Dir), e x ↑y ∂𝕊 = ↑(4 * π) * ∫ (r : ℝ) in Set.Ioi 0, ↑r ^ 2 * coupling (W.ofLength r) ρ' (onShells Γ r d')
  refine ⟨hp.1, ?_⟩
  --> ⊢ coupling (fun x x_1 => 1) ρ' (onShells (fun A B => conjugateBy ⋯.weight (fun x => Γ x B) A) 0 d') = coupling (fun x x_1 => 1) ρ' (onShells Γ 0 d') + lengthIntegral fun d => coupling (W.ofLength d) ρ' (onShells Γ d d')
  have hf := (h.conjugateBy W.isSymbol.weight).1.shells 0 d'
  --> hf : IsFamily (onShells (fun A B => conjugateBy ⋯.weight (fun x => Γ x B) A) 0 d')
  rw [lengthIntegral, ← hp.2, integral_integral_swap i₁, ← sub_eq_iff_eq_add',
    ← coupling_sub (.const 1) h' hf (h.shells _ _),
    coupling_eq_iterated (.const 1) h' (hf.sub (h.shells _ _))]
  -- For fixed axes and `q`, the move multiplies the transform by its symbol.
  --> ⊢ ∫ (n : Dir), ∫ (n' : Dir), interaction (fun q => 1 * ρ' (↑n') (-q)) fun r => onShells … 0 d' (↑n, ↑n') r - onShells Γ 0 d' (↑n, ↑n') r ∂𝕊 ∂𝕊 = ∫ (y : Dir), ∫ (x : Space), e x ↑y ∂𝕊
  refine (integral_eq_const (.of_forall fun n => integral_congr_ae (.of_forall fun n' => ?_)))
  --> n n' : Dir  ⊢ (fun n' => …) n' = (fun y => ∫ (x : Space), e x ↑y) n'
  simp only [e, interaction, integral_const_mul,
    hat_sub (hf.integrable _) ((h.shells _ _).integrable _)]
  --> ⊢ ↑((2 * π) ^ 3)⁻¹ * ∫ (q : Space), ↑(coulombHat q) * (1 * ρ' (↑n') (-q)) * (hat (onShells … 0 d' (↑n, ↑n')) q - hat (onShells Γ 0 d' (↑n, ↑n')) q) = ↑((2 * π) ^ 3)⁻¹ * ∫ (a : Space) (q : Space), ↑(coulombHat q) * (W.charge a q * ρ' (↑n') (-q)) * hat (fun r => Γ ((r, r) + centred a) (centred (d' • ↑n'))) q
  rw [integral_integral_swap (by
    --> ⊢ Integrable (Function.uncurry fun a q => …) (volume.prod volume)
    exact ((h.family.comp fun x => (centred x, centred (d' • n'))).integrable_prod
      (c := fun x q => W.charge x q * ρ' n' (-q)) (by fun_prop) iw fun _ _ => bd .. :))]
  --> ⊢ … = ↑((2 * π) ^ 3)⁻¹ * ∫ (y : Space) (x : Space), ↑(coulombHat y) * (W.charge x y * ρ' (↑n') (-y)) * hat (fun r => Γ ((r, r) + centred x) (centred (d' • ↑n'))) y
  refine congrArg _ (integral_congr_ae (.of_forall fun q => ?_))
  --> q : Space  ⊢ (fun q => …) q = (fun y => ∫ (x : Space), …) q
  have key := ((h.conjugateBy _).2 _ _ _).trans (W.isSymbol.conjugateBy_eq_multiply
    ((hD (centred (d' • n'))).isBloch (h.1.comp fun A => (A, centred (d' • n'))).1 q) 0)
  --> key : bloch (conjugateBy ⋯.weight fun x => Γ x (centred (d' • ↑n'))) q (centred 0) = multiply (pairSymbol W.symbol q) (fun d => bloch (fun x => Γ x (centred (d' • ↑n'))) q (centred d)) 0
  unfold onShells
  --> ⊢ (fun q => … * (hat (fun r => … ((r, r) + centred (0 • (↑n, ↑n').1)) (centred (d' • (↑n, ↑n').2))) q - hat (fun r => Γ ((r, r) + centred (0 • (↑n, ↑n').1)) (centred (d' • (↑n, ↑n').2))) q)) q = …
  simp only [multiply, bloch, zero_add, multiplyAtZero] at key
  --> key : hat (fun r => conjugateBy ⋯.weight (fun x => Γ x (centred (d' • ↑n'))) ((r, r) + centred 0)) q = hat (fun r => Γ ((r, r) + centred 0) (centred (d' • ↑n'))) q + ∫ (d : Space), kernelOf (fun x => pairSymbol W.symbol q x - 1) d * hat (fun r => Γ ((r, r) + centred d) (centred (d' • ↑n'))) q
  simp only [zero_smul, key, add_sub_cancel_left, ← integral_const_mul, charge]
  --> ⊢ ∫ (a : Space), … * (kernelOf (fun x => pairSymbol W.symbol q x - 1) a * hat (fun r => Γ ((r, r) + centred a) (centred (d' • ↑n'))) q) = ∫ (x : Space), ↑(coulombHat q) * (kernelOf (fun x => pairSymbol W.symbol q x - 1) x * ρ' (↑n') (-q)) * hat … q
  exact integral_congr_ae (.of_forall fun _ => by ring)

/-- The error of the midpoint rule in one length, per unit of the other charge and of the
correlation. Its terms are aliasing, long dipoles, and wave numbers above `Q`. -/
noncomputable def lengthError (Y Q c : ℝ) (N : ℕ) : ℝ :=
  8 * (4 * π * ((128 + (2 * Y) ^ 2) * W.envelope (2 * Y) Q * (2 / (W.κ - 1 / 4)) *
        geomTail (2 * π * (2 * Y) / c) 1 +
      c * (128 * W.envelope 0 0) * geomTail ((W.κ - 1 / 4) * c) N) +
    2 * W.envelope 0 0 * √(tubeGain (2 * Y * Q)) * sphereMass (W.κ - 1 / 4) c)

variable (h : IsCorrelation Γ) (hΓ : IsAnalytic Γ Y M) (hY : 0 < Y)
include h hΓ hY

/-- Low wave numbers give an analytic function of the length. -/
theorem strip_coupling (h' : ρ'.Bdd) (hK : ∀ (n : Dir) q, ‖ρ' n q‖ ≤ K)
    (hQ : ∀ n q, Q ≤ ‖q‖ → ρ' n q = 0) (d' : ℝ) :
    Strip (2 * Y) (fun z => 8 * W.envelope (2 * Y) Q * K * M * exp (-((W.κ - 1 / 8) * |z.re|)))
      fun d => coupling (W.ofLength d) ρ' (onShells Γ d d') := by
  have hm := W.isCharge.bdd.1
  --> hm : Measurable fun p => W.charge p.1 p.2
  have hm' := h'.1
  --> hm' : Measurable fun p => ρ' p.1 p.2
  have hE := W.envelope_nonneg (2 * Y) Q
  --> hE : 0 ≤ W.envelope (2 * Y) Q
  refine .average (fun p => ?_) fun d =>
    .const_mul (((measurable_coulombHat.fun_comp measurable_snd).complex_ofReal.fun_mul
      ((W.isCharge_ofLength d).bdd.pair h').1).fun_mul
      (h.shells d d').dirs.isBdd_hat.1).stronglyMeasurable.integral_prod_right'.measurable _
  --> p : Dir × Dir
  --> ⊢ Strip (2 * Y) … fun d => interaction (fun q => W.ofLength d (↑p.1) q * ρ' (↑p.2) (-q)) (onShells Γ d d' (↑p.1, ↑p.2))
  have n := normLe_coulombHat_mul (g := fun q => (‖ρ' p.2 (-q)‖ * min 1 (4 * ‖q‖) : ℝ))
    (by fun_prop) ((norm_nonneg _).trans (hK .up 0)) fun q => by
      --> q : Space  ⊢ ‖↑(‖ρ' (↑p.2) (-q)‖ * min 1 (4 * ‖q‖))‖ ≤ K * min 1 (4 * ‖q‖)
      rw [Complex.norm_of_nonneg (by positivity)]
      --> ⊢ ‖ρ' (↑p.2) (-q)‖ * min 1 (4 * ‖q‖) ≤ K * min 1 (4 * ‖q‖)
      exact mul_le_mul_of_nonneg_right (hK _ _) (by positivity)
  --> n : NormLe volume (fun q => ↑(coulombHat q) * ↑(‖ρ' (↑p.2) (-q)‖ * min 1 (4 * ‖q‖))) (√((2 * π) ^ 3) * (8 * K))
  simp only [← Complex.ofReal_mul] at n
  --> n : NormLe volume (fun q => ↑(coulombHat q * (‖ρ' (↑p.2) (-q)‖ * min 1 (4 * ‖q‖)))) (√((2 * π) ^ 3) * (8 * K))
  have i := (memLp_one_iff_integrable.1 (n.1.mono_exponent_of_measure_support_ne_top (s := ball 0 Q)
    (fun q hq => by simp [hQ _ (-q) (by simpa using hq)]) measure_ball_lt_top.ne one_le_two)).re
  -- Below `Q` the charge is analytic in the length, and its neutrality tames the Coulomb pole.
  --> i : Integrable (fun x => RCLike.re ↑(coulombHat x * (‖ρ' (↑p.2) (-x)‖ * min 1 (4 * ‖x‖)))) volume
  have hs (q) : Strip (2 * Y)
      (fun z => W.envelope (2 * Y) Q * exp (-((W.κ - 1 / 8) * |z.re|)) *
        (coulombHat q * (‖ρ' p.2 (-q)‖ * min 1 (4 * ‖q‖))))
      fun d => coulombHat q * (W.charge (d • p.1) q * ρ' p.2 (-q)) := by
    have hY := mul_pos two_pos hY
    --> hY : 0 < 2 * Y
    rcases le_total ‖q‖ Q with hq | hq
    --> hq : ‖q‖ ≤ Q
    · exact ((((W.charge_bounds q).2 p.1 hY hq).mul (.const hY le_rfl)).const_mul
        (Complex.norm_of_nonneg (coulombHat_nonneg q)).le).mono fun _ _ => le_of_eq (by ring)
    --> hq : Q ≤ ‖q‖
    · simpa [hQ _ (-q) (by simpa)] using Strip.const hY norm_zero.le
  refine (Strip.const_mul
    (((StripL2.of_hat (fun _ => by fun_prop) hs (by fun_prop) (fun _ => by positivity) i n).pair
      (hΓ.length hY d' p.1 p.2) (by fun_prop)).congr fun d =>
        integral_hat_mul ((i.const_mul _).mono' (Measurable.aestronglyMeasurable (by fun_prop))
            (.of_forall fun q => (hs q).norm_le d))
          ((h.shells _ _).integrable _)) le_rfl).mono fun z _ => ?_
  --> z : ℂ;  x✝ : |z.im| < 2 * Y
  --> ⊢ ‖↑((2 * π) ^ 3)⁻¹‖ * (√((2 * π) ^ 3) * (W.envelope (2 * Y) Q * rexp (-((W.κ - 1 / 8) * |z.re|)) * (√((2 * π) ^ 3) * (8 * K))) * M) ≤ …
  linear_combination plancherel_factor (8 * W.envelope (2 * Y) Q * K * M)
    (exp (-((W.κ - 1 / 8) * |z.re|)))

/-- **The midpoint rule in one length.** -/
theorem norm_lengthIntegral_sub_le (hQ : 0 < Q) (hc : 0 < c) (N : ℕ)
    (h' : ρ'.Bdd) (hK : ∀ (n : Dir) q, ‖ρ' n q‖ ≤ K) (d' : ℝ) :
    ‖(lengthIntegral fun d => coupling (W.ofLength d) ρ' (onShells Γ d d')) -
        lengthSum c N fun d => coupling (W.ofLength d) ρ' (onShells Γ d d')‖ ≤
      M * W.lengthError Y Q c N * K := by
  have hK₀ := (norm_nonneg _).trans (hK .up 0)
  --> hK₀ : 0 ≤ K
  have hE := W.envelope_nonneg 0 0
  --> hE : 0 ≤ W.envelope 0 0
  have hσ := sub_pos.2 W.lt_κ
  -- We split the wave numbers at `Q`.
  --> hσ : 0 < W.κ - 1 / 4
  let part (s : Set Space) : Charge := fun n q => s.indicator (fun _ => 1) (-q) * ρ' n q
  have hb {s} (hs : MeasurableSet s) : (part s).Bdd :=
    ((isBdd_indicator hs).comp fun p : Space × Space => -p.2).mul h'
  let p (s d) := coupling (W.ofLength d) (part s) (onShells Γ d d')
  have split (d) : coupling (W.ofLength d) ρ' (onShells Γ d d') =
      p (ball 0 Q) d + p (ball 0 Q)ᶜ d := by
    simp only [p, h.coupling_comm d,
      ← add_coupling (hb measurableSet_ball)
        (hb measurableSet_ball.compl) (W.isCharge_ofLength d).bdd (h.flip.shells _ _)]
    --> ⊢ coupling ρ' (W.ofLength d) (onShells (fun A B => Γ B A) d' d) = coupling (fun n q => part (ball 0 Q) n q + part (ball 0 Q)ᶜ n q) (W.ofLength d) (onShells (fun A B => Γ B A) d' d)
    simp only [part, ← add_mul, Set.indicator_self_add_compl_apply, one_mul]
  have real {s : Set Space} {m} (d)
      (hs : ∀ n n' : Dir,
        NormLe volume (s.indicator (hat (onShells Γ d d' (n, n')))) (√((2 * π) ^ 3) * m)) :
      ‖p s d‖ ≤ 8 * W.envelope 0 0 * K * m * exp (-((W.κ - 1 / 8) * |d|)) :=
    norm_mean_le fun n => by
      --> s : Set Space;  m d : ℝ
      --> hs : ∀ (n n' : Dir), NormLe volume (s.indicator (hat (onShells Γ d d' (↑n, ↑n')))) (√((2 * π) ^ 3) * m)
      --> n : Dir × Dir
      --> ⊢ ‖interaction (fun q => W.ofLength d (↑n.1) q * part s (↑n.2) (-q)) (onShells Γ d d' (↑n.1, ↑n.2))‖ ≤ 8 * W.envelope 0 0 * K * m * rexp (-((W.κ - 1 / 8) * |d|))
      have := normLe_coulombHat_mul (A := W.envelope 0 0 * exp (-((W.κ - 1 / 8) * |d|)) * K)
        (((W.isCharge_ofLength d).bdd.pair h').comp (Prod.mk n)).1 (by positivity) fun q =>
          (norm_mul_le_of_le ((W.charge_bounds q).1 _) (hK _ _)).trans_eq
            (by rw [Dir.norm_smul]; /-> q : Space  ⊢ W.envelope 0 0 * rexp (-((W.κ - 1 / 8) * |d|)) * min 1 (4 * ‖q‖) * K = W.envelope 0 0 * rexp (-((W.κ - 1 / 8) * |d|)) * K * min 1 (4 * ‖q‖) -/ ring)
      --> this : NormLe volume (fun q => ↑(coulombHat q) * (W.ofLength d ↑(n, q).1.1 (n, q).2 * ρ' (↑(n, q).1.2) (-(n, q).2))) (√((2 * π) ^ 3) * (8 * (W.envelope 0 0 * rexp (-((W.κ - 1 / 8) * |d|)) * K)))
      refine (norm_mul_le_of_le le_rfl
        ((congrArg norm (integral_congr_ae (.of_forall fun q => ?_))).trans_le
          (this.norm_integral_le (hs n.1 n.2)))).trans_eq
        (by rw [plancherel_factor]; /-> ⊢ 8 * (W.envelope 0 0 * rexp (-((W.κ - 1 / 8) * |d|)) * K) * m = … -/ ring)
      --> q : Space
      --> ⊢ ↑(coulombHat q) * … q * hat (onShells Γ d d' (↑n.1, ↑n.2)) q = ↑(coulombHat q) * (W.ofLength d ↑(n, q).1.1 (n, q).2 * ρ' (↑(n, q).1.2) (-(n, q).2)) * s.indicator (hat (onShells Γ d d' (↑n.1, ↑n.2))) q
      by_cases hq : q ∈ s <;> simp [part, hq]
  -- The high ones are small in both the integral and the sum, since `Γ` is analytic in `r`.
  obtain ⟨high, high'⟩ := norm_lengths_le W.lt_κ hc N fun d => real d fun n n' =>
    (normLe_hat_far (Y := Y) (M := M) ((h.shells d d').integrable _) (fun ω => by
      --> d : ℝ;  n n' ω : Dir  ⊢ StripL2 Y (fun x => M) fun t x => onShells Γ d d' (↑n, ↑n') (x + t • ↑ω)
      simpa only [onShells, Prod.smul_mk, ← Prod.mk_add_mk, add_assoc, add_comm (centred _)] using
        hΓ (centred (d • n)) _ (ω, ω) Y hY (by simp)) hQ).mono (mul_left_comm ..).le
  -- For the low ones, the midpoint rule converges exponentially.
  --> high : ‖lengthIntegral fun d => p (ball 0 Q)ᶜ d‖ ≤ 8 * W.envelope 0 0 * K * (√(tubeGain (2 * Y * Q)) * M) * sphereMass (W.κ - 1 / 4) c
  --> high' : ‖lengthSum c N fun d => p (ball 0 Q)ᶜ d‖ ≤ 8 * W.envelope 0 0 * K * (√(tubeGain (2 * Y * Q)) * M) * sphereMass (W.κ - 1 / 4) c
  have hs := W.strip_coupling h hΓ hY (Q := Q) (hb (measurableSet_ball (x := 0) (ε := Q)))
    (fun n q => (norm_mul_le_of_le (norm_indicator_le_norm_self _ _) (hK n q)).trans (by simp; /-> n : Dir;  q : Space  ⊢ K ≤ ?m.518 -/ rfl))
    (fun n q hq => by simp [part, hq]) d'
  --> hs : Strip (2 * Y) (fun z => 8 * W.envelope (2 * Y) Q * K * M * rexp (-((W.κ - 1 / 8) * |z.re|))) fun d => coupling (W.ofLength d) (part (ball 0 Q)) (onShells Γ d d')
  have h₀ := nonneg_of_mul_nonneg_left ((norm_nonneg _).trans (hs.norm_le 0)) (exp_pos _)
  --> h₀ : 0 ≤ 8 * W.envelope (2 * Y) Q * K * M
  obtain ⟨iβ, eβ⟩ := integral_exp_neg_mul_abs hσ
  --> iβ : Integrable (fun x => rexp (-(W.κ - 1 / 4) * |x|)) volume
  --> eβ : ∫ (x : ℝ), rexp (-(W.κ - 1 / 4) * |x|) = 2 / (W.κ - 1 / 4)
  have low := Strip.midpoint_exp (N := N) (((Strip.sq hs.1).mul hs).mono fun z _ => ?_)
    ((iβ.const_mul (128 + (2 * Y) ^ 2)).const_mul (8 * W.envelope (2 * Y) Q * K * M)) (fun d => ?_)
    hσ hc fun d hd => norm_sq_mul_le (hd.le.trans' (by positivity)) (real d fun n n' =>
      (((hΓ.length hY d' n n').normLe d).hat ((h.shells _ _).integrable _)).indicator
        measurableSet_ball)
  -- We add the errors of the two parts.
  · rw [integral_const_mul, integral_const_mul, eβ] at low
    --> low : ‖(∫ (x : ℝ) in Set.Ioi 0, ↑x ^ 2 * coupling (W.ofLength x) (part (ball 0 Q)) (onShells Γ x d')) - ↑c * ∑ n ∈ range N, ↑(midNode c n) ^ 2 * coupling (W.ofLength (midNode c n)) (part (ball 0 Q)) (onShells Γ (midNode c n) d')‖ ≤ 8 * W.envelope (2 * Y) Q * K * M * ((128 + (2 * Y) ^ 2) * (2 / (W.κ - 1 / 4))) * geomTail (2 * π * (2 * Y) / c) 1 + c * (128 * (8 * W.envelope 0 0 * K * M) * geomTail ((W.κ - 1 / 4) * c) N)
    refine (congrArg norm ?_).trans_le ((norm_add_le_of_le
      (norm_mul_le_of_le (Complex.norm_of_nonneg (mul_pos four_pos pi_pos).le).le low)
      (norm_sub_le_of_le high high')).trans_eq (by unfold lengthError; ring))
    --> ⊢ (… - …) = ↑(4 * π) * ((∫ (x : ℝ) in Set.Ioi 0, ↑x ^ 2 * coupling (W.ofLength x) (part (ball 0 Q)) (onShells Γ x d')) - ↑c * ∑ n ∈ range N, ↑(midNode c n) ^ 2 * coupling (W.ofLength (midNode c n)) (part (ball 0 Q)) (onShells Γ (midNode c n) d')) + ((lengthIntegral fun d => p (ball 0 Q)ᶜ d) - lengthSum c N fun d => p (ball 0 Q)ᶜ d)
    simp only [lengthIntegral, lengthSum_eq, split, mul_add, Finset.sum_add_distrib, p,
      integral_add (W.coupling_conjugateBy h (hb measurableSet_ball) d').1
        (W.coupling_conjugateBy h (hb measurableSet_ball.compl) d').1]
    ring
  --> z : ℂ;  x✝ : |z.im| < 2 * Y
  --> ⊢ (z.re ^ 2 + (2 * Y) ^ 2) * (8 * W.envelope (2 * Y) Q * K * M * rexp (-((W.κ - 1 / 8) * |z.re|))) ≤ 8 * W.envelope (2 * Y) Q * K * M * ((128 + (2 * Y) ^ 2) * rexp (-(W.κ - 1 / 4) * |z.re|))
  · rw [mul_left_comm, neg_mul]
    --> ⊢ 8 * W.envelope (2 * Y) Q * K * M * ((z.re ^ 2 + (2 * Y) ^ 2) * rexp (-((W.κ - 1 / 8) * |z.re|))) ≤ 8 * W.envelope (2 * Y) Q * K * M * ((128 + (2 * Y) ^ 2) * rexp (-((W.κ - 1 / 4) * |z.re|)))
    refine mul_le_mul_of_nonneg_left ?_ h₀
    --> ⊢ (z.re ^ 2 + (2 * Y) ^ 2) * rexp (-((W.κ - 1 / 8) * |z.re|)) ≤ (128 + (2 * Y) ^ 2) * rexp (-((W.κ - 1 / 4) * |z.re|))
    linear_combination sq_mul_exp_le W.κ z.re +
      (2 * Y) ^ 2 * exp_le_exp.2
        (show -((W.κ - 1 / 8) * |z.re|) ≤ -((W.κ - 1 / 4) * |z.re|) by linarith [abs_nonneg z.re])
  --> d : ℝ
  --> ⊢ ↑(-d) ^ 2 * coupling (W.ofLength (-d)) (part (ball 0 Q)) (onShells Γ (-d) d') = ↑d ^ 2 * coupling (W.ofLength d) (part (ball 0 Q)) (onShells Γ d d')
  · rw [h.coupling_neg (W.isCharge_ofLength _).bdd (hb measurableSet_ball)]
    --> ⊢ ↑(-d) ^ 2 * coupling (fun n => W.ofLength (-d) (-n)) (part (ball 0 Q)) (onShells Γ d d') = …
    unfold ofLength
    --> ⊢ ↑(-d) ^ 2 * coupling (fun n => W.charge (-d • -n)) (part (ball 0 Q)) (onShells Γ d d') = ↑d ^ 2 * coupling (fun n => W.charge (d • n)) (part (ball 0 Q)) (onShells Γ d d')
    simp only [neg_smul_neg, Complex.ofReal_neg, neg_sq]

/-- The sum of `F` over the point and the fine lengths. -/
noncomputable def fineSum (c : ℝ) (N : ℕ) (F : Charge → ℝ → ℂ) : ℂ :=
  F (fun _ _ => 1) 0 + lengthSum c N fun d => F (W.ofLength d) d

/-- **The midpoint rule in both lengths.** -/
theorem norm_energy_sub_le (hs : ∀ A B, Γ B A = Γ A B) (hQ : 0 < Q) (hc : 0 < c) (N : ℕ) :
    ‖(∫ r, Kick.smear W.isSymbol.weight W.isSymbol.weight Γ r / ‖r‖) -
        W.fineSum c N fun ρ' d' => W.fineSum c N fun ρ d => coupling ρ ρ' (onShells Γ d d')‖ ≤
      2 * (M * W.lengthError Y Q c N) * (1 + W.envelope 0 0 * sphereMass (W.κ - 1 / 4) c) := by
  have h₁ := (h.conjugateBy W.isSymbol.weight).1.flip
  --> h₁ : IsCorrelation fun A B => conjugateBy ⋯.weight (fun x => Γ x A) B
  have one : Charge.Bdd fun _ _ => 1 := .const 1
  --> one : Charge.Bdd fun x x_1 => 1
  have hb (d) := (W.isCharge_ofLength d).bdd
  -- Moving one electron after the other gives a double integral over the lengths.
  --> hb : ∀ (d : ℝ), (W.ofLength d).Bdd
  obtain ⟨i₀, e₀⟩ := W.coupling_conjugateBy h₁ one 0
  --> i₀ : IntegrableOn (fun d => ↑d ^ 2 * coupling (W.ofLength d) (fun x x_1 => 1) (onShells (fun A B => conjugateBy ⋯.weight (fun x => Γ x A) B) d 0)) (Set.Ioi 0) volume
  --> e₀ : coupling (fun x x_1 => 1) (fun x x_1 => 1) (onShells (fun A B => conjugateBy ⋯.weight (fun x => conjugateBy ⋯.weight (fun x_1 => Γ x_1 x) B) A) 0 0) = coupling (fun x x_1 => 1) (fun x x_1 => 1) (onShells (fun A B => conjugateBy ⋯.weight (fun x => Γ x A) B) 0 0) + lengthIntegral fun d => coupling (W.ofLength d) (fun x x_1 => 1) (onShells (fun A B => conjugateBy ⋯.weight (fun x => Γ x A) B) d 0)
  have hf := (h₁.conjugateBy W.isSymbol.weight).1.shells 0 0
  --> hf : IsFamily (onShells (fun A B => conjugateBy ⋯.weight (fun x => conjugateBy ⋯.weight (fun x_1 => Γ x_1 x) B) A) 0 0)
  have e₁ (p) : onShells (fun A B =>
        conjugateBy W.isSymbol.weight (fun A => conjugateBy W.isSymbol.weight (Γ · A) B) A) 0 0 p =
      Kick.smear W.isSymbol.weight W.isSymbol.weight Γ := funext fun r => by
    --> p : Space × Space;  r : Space
    --> ⊢ onShells (fun A B => conjugateBy ⋯.weight (fun A => conjugateBy ⋯.weight (fun x => Γ x A) B) A) 0 0 p r = smear ⋯.weight ⋯.weight Γ r
    have hb := h.1.comp fun s : Dipole × Dipole => ((r, r) - s.1, -s.2)
    --> hb : IsBdd fun y => Γ ((r, r) - y.1, -y.2).1 ((r, r) - y.1, -y.2).2
    refine .trans ?_ (Weight.avg_prod _ _ hb.1 hb.2.choose_spec).symm
    --> ⊢ … = ⋯.weight.pair.avg fun s => ⋯.weight.pair.avg fun t => Γ ((r, r) - (s, t).1, -(s, t).2).1 ((r, r) - (s, t).1, -(s, t).2).2
    simp only [onShells, zero_smul, centred_zero, add_zero, conjugateBy, zero_sub, hs _ (-_)]
  rw [funext e₁] at hf e₀
  --> e₀ : (coupling (fun x x_1 => 1) (fun x x_1 => 1) fun x => smear ⋯.weight ⋯.weight Γ) = …
  --> hf : IsFamily fun x => smear ⋯.weight ⋯.weight Γ
  conv_lhs at e₀ =>
    --> | coupling (fun x x_1 => 1) (fun x x_1 => 1) fun x => smear ⋯.weight ⋯.weight Γ
    simp only [coupling, interaction, mul_one, integral_const, probReal_univ, one_smul,
      (integral_coulombHat_mul_hat (hf.integrable 0) fun r => hf.1.2.choose_spec (0, r)).2.2,
      ← mul_assoc, ← Complex.ofReal_mul, inv_mul_cancel₀ (pow_pos two_pi_pos 3).ne',
      Complex.ofReal_one, one_mul]
  --> e₀ : ∫ (r : Space), smear ⋯.weight ⋯.weight Γ r / ↑‖r‖ = …
  simp only [h₁.coupling_comm, (W.coupling_conjugateBy h one _).2,
    (W.coupling_conjugateBy h (hb _) _).2] at e₀ i₀
  -- By symmetry, the rule for the first length also serves for the second.
  --> e₀ : … = (coupling (fun x x_1 => 1) (fun x x_1 => 1) (onShells Γ 0 0) + lengthIntegral fun d => coupling (W.ofLength d) (fun x x_1 => 1) (onShells Γ d 0)) + lengthIntegral fun d => coupling (fun x x_1 => 1) (W.ofLength d) (onShells Γ 0 d) + lengthIntegral fun d_1 => coupling (W.ofLength d_1) (W.ofLength d) (onShells Γ d_1 d)
  --> i₀ : IntegrableOn (fun d => ↑d ^ 2 * (coupling (fun x x_1 => 1) (W.ofLength d) (onShells Γ 0 d) + lengthIntegral fun d_1 => coupling (W.ofLength d_1) (W.ofLength d) (onShells Γ d_1 d))) (Set.Ioi 0) volume
  have comm (ρ ρ' d d') : coupling ρ ρ' (onShells Γ d d') = coupling ρ' ρ (onShells Γ d' d) := by
    rw [h.coupling_comm, funext₂ hs]
  have b₀ := W.norm_lengthIntegral_sub_le h hΓ hY hQ hc N one (fun _ _ => norm_one.le) 0
  --> b₀ : ‖(lengthIntegral fun d => coupling (W.ofLength d) (fun x x_1 => 1) (onShells Γ d 0)) - lengthSum c N fun d => coupling (W.ofLength d) (fun x x_1 => 1) (onShells Γ d 0)‖ ≤ M * W.lengthError Y Q c N * 1
  obtain ⟨b₁, b₂⟩ := norm_lengths_le W.lt_κ hc N fun d =>
    (W.norm_lengthIntegral_sub_le h hΓ hY hQ hc N (hb d)
      (fun n q => (W.norm_charge_le _ q).trans_eq (by rw [Dir.norm_smul])) d).trans
      (mul_assoc ..).ge
  --> b₁ : ‖lengthIntegral fun d => (lengthIntegral fun d_1 => coupling (W.ofLength d_1) (W.ofLength d) (onShells Γ d_1 d)) - lengthSum c N fun d_1 => coupling (W.ofLength d_1) (W.ofLength d) (onShells Γ d_1 d)‖ ≤ M * W.lengthError Y Q c N * W.envelope 0 0 * sphereMass (W.κ - 1 / 4) c
  --> b₂ : ‖lengthSum c N fun d => (lengthIntegral fun d_1 => coupling (W.ofLength d_1) (W.ofLength d) (onShells Γ d_1 d)) - lengthSum c N fun d_1 => coupling (W.ofLength d_1) (W.ofLength d) (onShells Γ d_1 d)‖ ≤ M * W.lengthError Y Q c N * W.envelope 0 0 * sphereMass (W.κ - 1 / 4) c
  refine (congrArg norm ?_).trans_le
    ((norm_add_le_of_le (norm_add_le_of_le b₀ b₀) (norm_add_le_of_le b₁ b₂)).trans_eq (by ring))
  have i₁ := (W.coupling_conjugateBy h one 0).1
  --> i₁ : IntegrableOn (fun d => ↑d ^ 2 * coupling (W.ofLength d) (fun x x_1 => 1) (onShells Γ d 0)) (Set.Ioi 0) volume
  --> ⊢ (long)
  have i₂ (i) (_ : i ∈ range N) :=
    (W.coupling_conjugateBy h (hb (midNode c i)) (midNode c i)).1.const_mul
      (4 * π * c * midNode c i ^ 2 : ℝ)
  --> i₂ : ∀ i ∈ range N, Integrable (fun x => ↑(4 * π * c * midNode c i ^ 2) * (↑x ^ 2 * coupling (W.ofLength x) (W.ofLength (midNode c i)) (onShells Γ x (midNode c i)))) (volume.restrict (Set.Ioi 0))
  --> ⊢ (long)
  have key := congrArg (((4 * π : ℝ) : ℂ) * ·)
    (integral_sub (Integrable.sub' i₀ i₁) (integrable_finsetSum _ i₂))
  simp only [integral_sub i₀ i₁, integral_finsetSum _ i₂, integral_const_mul] at key
  simp only [mul_left_comm ((4 * π * c * _ : ℝ) : ℂ), ← Finset.mul_sum, ← mul_sub,
    comm (fun _ _ => 1) (W.ofLength _), add_sub_cancel_left] at key e₀
  --> e₀ : … = … + lengthIntegral fun d => coupling (W.ofLength d) (fun x x_1 => 1) (onShells Γ d 0) + …
  --> ⊢ (long)
  simp only [mul_sub ((4 * π : ℝ) : ℂ), Finset.mul_sum _ _ ((4 * π : ℝ) : ℂ),
    mul_left_comm ((4 * π : ℝ) : ℂ), ← lengthIntegral.eq_1] at key
  conv_lhs at key => enter [1, d, 2, 2, i]; rw [comm]
  simp only [e₀, fineSum, lengthSum, key, comm (fun _ _ => 1) (W.ofLength _), mul_add, mul_sub,
    Finset.sum_add_distrib, Finset.sum_sub_distrib]
  ring

-- Left out here: 27 repetitive declarations (Reach, RmsReach, reach, …, reach_far).
end Multiplier
end Jellium.TwoSided
end Jellium.Upper.TwoSided.Lengths
section Jellium.Upper.TwoSided.Distances
open MeasureTheory Real Finset Jellium.Kick Jellium.Math Jellium.Dipoles
open scoped Shortcuts RealInnerProductSpace
namespace Jellium.TwoSided

/-- The mean of `F` over two axes, weighted by functions of their angles with `ω` and with `-ω`. -/
noncomputable def axesMean (ω : Dir) (u u' : ℝ → ℂ) (F : Space × Space → ℂ) : ℂ :=
  ∫ p, u ⟪ω.1, p.1⟫ * u' ⟪(-ω).1, p.2⟫ * F (p.1, p.2) ∂𝕊²

section

variable {ω : Dir} {u u' v : ℝ → ℂ} {F : Space × Space → ℂ} {N N' B T ε η M : ℝ} {L : ℕ} {a : ℕ → ℂ}

theorem integrable_axes (hu : Continuous u) (hu' : Continuous u') (hF : IsBdd F) :
    Integrable (fun p : Dir × Dir => u ⟪ω.1, p.1⟫ * u' ⟪(-ω).1, p.2⟫ * F (p.1, p.2)) 𝕊² :=
  integrable_of_isBdd (.mul (isBdd_of_continuous _) (hF.comp fun p : Dir × Dir => (p.1.1, p.2.1)))

theorem axesMean_swap : axesMean (-ω) u' u (F ·.swap) = axesMean ω u u' F := by
  rw [axesMean, ← integral_prod_swap]; /-> ⊢ ∫ (z : Dir × Dir), u' ⟪↑(-ω), ↑z.swap.1⟫ * u ⟪↑(- -ω), ↑z.swap.2⟫ * F (↑z.swap.1, ↑z.swap.2).swap ∂𝕊.prod 𝕊 = axesMean ω u u' F -/ simp only [neg_neg, Prod.swap, mul_comm (u' _), axesMean]

theorem norm_axesMean_le_of_inner (hu : Continuous u) (hu' : Continuous u') (hF : IsBdd F)
    (h' : NormLe heightMeasure u' N') (h : ∀ n' : Dir, ‖∫ n, u ⟪ω.1, n⟫ * F (n, n') ∂𝕊‖ ≤ B) :
    ‖axesMean ω u u' F‖ ≤ N' * B := by
  rw [axesMean, integral_prod_symm _ (integrable_axes hu hu' hF)]
  --> ⊢ ‖∫ (y : Dir), ∫ (x : Dir), u ⟪↑ω, ↑(x, y).1⟫ * u' ⟪↑(-ω), ↑(x, y).2⟫ * F (↑(x, y).1, ↑(x, y).2) ∂𝕊 ∂𝕊‖ ≤ N' * B
  simp only [mul_comm _ (u' _), mul_assoc, integral_const_mul]
  --> ⊢ ‖∫ (y : Dir), u' ⟪↑(-ω), ↑y⟫ * ∫ (a : Dir), u ⟪↑ω, ↑a⟫ * F (↑a, ↑y) ∂𝕊 ∂𝕊‖ ≤ N' * B
  exact (h'.comp (Dir.measurePreserving_inner _)).norm_mean_le (.of_forall h)

theorem norm_axesMean_le (hu : Continuous u) (hu' : Continuous u') (hF : IsBdd F)
    (h : NormLe heightMeasure u N) (h' : NormLe heightMeasure u' N')
    (hB : ∀ n n' : Dir, ‖F (n, n')‖ ≤ B) : ‖axesMean ω u u' F‖ ≤ N' * (N * B) :=
  norm_axesMean_le_of_inner hu hu' hF h' fun n' =>
    (h.comp ω.measurePreserving_inner).norm_mean_le (.of_forall (hB · n'))

/-- Replacing a charge by its series costs its error `ε`, and its higher degrees, which an analytic
`F` suppresses. -/
theorem norm_axesMean_sub_le (hu : Continuous u) (hu' : Continuous u') (hF : IsBdd F)
    (h : HasWaves u L a T ε) (hL : 0 < L) (h' : NormLe heightMeasure u' N')
    (hB : ∀ n n' : Dir, ‖F (n, n')‖ ≤ B) (hR : ∀ n' : Dir, IsRound η M fun n => F (n, n')) :
    ‖axesMean ω u u' F - axesMean ω (zonalSum L a) u' F‖ ≤
      N' * (ε * B) + N' * (T * (2 * M * geomTail η L)) := by
  obtain ⟨t, c, p, n⟩ := h
  --> t : ℝ → ℂ;  c : Continuous t;  p : IsHigh L t T
  --> n : NormLe heightMeasure (fun c => u c - zonalSum L a c - t c) ε
  have sub {u v} (hu : Continuous u) (hv : Continuous v) :
      axesMean ω (fun c => u c - v c) u' F = axesMean ω u u' F - axesMean ω v u' F := by
    simp only [axesMean, sub_mul,
      integral_sub (integrable_axes hu hu' hF) (integrable_axes hv hu' hF)]
  rw [← sub hu continuous_zonalSum, ← add_eq_of_eq_sub (sub (hu.fun_sub continuous_zonalSum) c)]
  --> ⊢ ‖axesMean ω (fun c => u c - zonalSum L a c - t c) u' F + axesMean ω t u' F‖ ≤ …
  exact norm_add_le_of_le (norm_axesMean_le (by fun_prop) hu' hF n h' hB)
    (norm_axesMean_le_of_inner c hu' hF h' fun n' =>
      p.norm_mean_le c hL (hF.1.comp measurable_prodMk_right)
        (fun _ => hF.2.choose_spec _) (hR n') ω)

end

variable {ρ ρ' : Charge} {f : Space × Space → Space → ℂ} {κ C C' Δ Y B B' : ℝ} {K : ℕ}
  {N N' : ℕ → ℝ}

/-- The contribution of the wave number `k`. -/
noncomputable def waveLayer (u u' : ℝ → ℂ) (F : Space × Space → Space → ℂ) (k : ℝ) : ℂ :=
  ∫ ω, axesMean ω u u' (F · (k • ω)) ∂𝕊

/-- **The midpoint rule for the wave number.** -/
theorem norm_coupling_sub_layers (h : IsCharge κ C ρ) (h' : IsCharge κ C' ρ')
    (hN : ρ.Sizes Δ K N) (hN' : ρ'.Sizes Δ K N') (hΔ : 0 < Δ) (hf : IsFamily f)
    {β : Space → ℝ} (hT : ∀ n n' : Dir, Tube Y β (f (n, n'))) (hβ : Moments κ β B')
    (hB : ∀ (n n' : Dir) q, ‖hat (f (n, n')) q‖ ≤ B * exp (-(Y * ‖q‖))) :
    ‖coupling ρ ρ' f - (2 / π * Δ : ℝ) * ∑ j ∈ range K, waveLayer (ρ.profile (midNode Δ j))
        (ρ'.profile (midNode Δ j)) (fun p => hat (f p)) (midNode Δ j)‖ ≤
      2 / π * (C * C' * (B' * (2 / Y)) * geomTail (2 * π * κ / Δ) 1 +
        Δ * (N' K * (N K * B) * geomTail (Y * Δ) K)) := by
  have hY := (hT .up .up).pos
  --> hY : 0 < Y
  have hb := (h.bdd.pair h'.bdd).mul hf.dirs.isBdd_hat
  --> hb : IsBdd fun x => ρ (↑x.1.1) x.2 * ρ' (↑x.1.2) (-x.2) * hat (f (↑x.1.1, ↑x.1.2)) x.2
  let G (q : Space) := ∫ p, ρ p.1 q * ρ' p.2 (-q) * hat (f (p.1, p.2)) q ∂𝕊²
  have hG (k : ℝ) : waveLayer (ρ.profile k) (ρ'.profile k) (fun p => hat (f p)) k =
      ∫ ω, G (k • ω) ∂𝕊 := by
    simp only [waveLayer, axesMean, ← h.eq_profile, ← h'.eq_profile]
    --> ⊢ ∫ (ω : Dir), ∫ (p : Dir × Dir), ρ (↑p.1) (k • ↑ω) * ρ' (↑p.2) (k • ↑(-ω)) * hat (f (↑p.1, ↑p.2)) (k • ↑ω) ∂𝕊.prod 𝕊 ∂𝕊 = ∫ (ω : Dir), G (k • ↑ω) ∂𝕊
    simp only [G, coe_neg_sphere, smul_neg]
  -- The area of a sphere cancels the Coulomb pole, and leaves an analytic function of its radius.
  have hs : Strip κ (fun z => C * C' * (B' * exp (-(Y * |z.re|)))) fun k => ∫ ω, G (k • ω) ∂𝕊 :=
    .average (fun ω => .average
        (fun p => (((h.2 _).mul (h'.2 _).comp_neg).ray ω).mul ((hT p.1 p.2).strip_hat h.pos hβ ω))
        fun k => (hb.comp fun p => (p, k • ω.1)).1)
      fun k => (isBdd_mean (hb.comp fun p : Dir × Dir × Dir => (p.2, k • p.1.1))).1
  obtain ⟨iβ, eβ⟩ := integral_exp_neg_mul_abs hY
  --> iβ : Integrable (fun x => rexp (-Y * |x|)) volume;  eβ : ∫ (x : ℝ), rexp (-Y * |x|) = 2 / Y
  simp only [neg_mul] at iβ eβ
  --> iβ : Integrable (fun x => rexp (-(Y * |x|))) volume;  eβ : ∫ (x : ℝ), rexp (-(Y * |x|)) = 2 / Y
  have b₁ := (Strip.midpoint (C := C * C' * B' * (2 / Y ^ 2))
    (β := fun x => C * C' * (B' * exp (-(Y * |x|)))) hs ((iβ.const_mul _).const_mul _)
    (integral_dir_neg_smul G)
    (fun x => (mul_le_mul (hs.norm_le x) (sq_le_exp_abs hY x) (sq_nonneg x)
      ((norm_nonneg _).trans (hs.norm_le x))).trans_eq
      (by rw [Complex.ofReal_re, exp_neg]; field_simp)) hΔ).2
  -- The spheres that we leave out form a geometric series.
  --> b₁ : ‖(∫ (x : ℝ) in Set.Ioi 0, ∫ (ω : Dir), G (x • ↑ω) ∂𝕊) - ↑Δ * ∑' (n : ℕ), ∫ (ω : Dir), G (midNode Δ n • ↑ω) ∂𝕊‖ ≤ (∫ (x : ℝ), C * C' * (B' * rexp (-(Y * |x|)))) * geomTail (2 * π * κ / Δ) 1
  have b₂ := (norm_tsum_sub_le_geomTail (u := fun j => ∫ ω, G (midNode Δ j • ω) ∂𝕊)
    (C := N' K * (N K * B)) (N := K) (mul_pos hY hΔ) fun j hj => by
      --> j : ℕ;  hj : j ≥ K
      --> ⊢ ‖∫ (ω : Dir), G (midNode Δ j • ↑ω) ∂𝕊‖ ≤ N' K * (N K * B) * rexp (-(Y * Δ * ↑j))
      rw [← hG, ← min_eq_right hj, mul_assoc, mul_assoc]
      --> ⊢ ‖waveLayer (ρ.profile (midNode Δ j)) (ρ'.profile (midNode Δ j)) (fun p => hat (f p)) (midNode Δ j)‖ ≤ N' (min j K) * (N (min j K) * (B * rexp (-(Y * Δ * ↑j))))
      refine norm_mean_le fun ω =>
        norm_axesMean_le (h.continuous_profile _) (h'.continuous_profile _)
          (hf.isBdd_hat.comp fun p => (p, midNode Δ j • ω.1)) (hN j) (hN' j) fun n n' =>
            (hB n n' _).trans (mul_le_mul_of_nonneg_left (exp_le_exp.2 ?_)
              (nonneg_of_mul_nonneg_left ((norm_nonneg _).trans (hB n n' 0)) (exp_pos _)))
      --> ω n n' : Dir  ⊢ -(Y * ‖midNode Δ j • ↑ω‖) ≤ -(Y * Δ * ↑j)
      rw [ω.norm_smul]
      --> ⊢ -(Y * |midNode Δ j|) ≤ -(Y * Δ * ↑j)
      linear_combination Y * (mul_le_midNode hΔ j).trans (le_abs_self _)).2
  --> b₂ : ‖∑' (n : ℕ), ∫ (ω : Dir), G (midNode Δ n • ↑ω) ∂𝕊 - ∑ n ∈ range K, ∫ (ω : Dir), G (midNode Δ n • ↑ω) ∂𝕊‖ ≤ N' K * (N K * B) * geomTail (Y * Δ) K
  rw [integral_const_mul, integral_const_mul, eβ] at b₁
  --> b₁ : … ≤ C * C' * (B' * (2 / Y)) * geomTail (2 * π * κ / Δ) 1
  refine (congrArg norm ?_).trans_le (norm_mul_le_of_le (Complex.norm_of_nonneg (by positivity)).le
    (norm_add_le_of_le b₁ (norm_mul_le_of_le (Complex.norm_of_nonneg hΔ.le).le b₂)))
  --> ⊢ … = ↑(2 / π) * ((∫ (x : ℝ) in Set.Ioi 0, ∫ (ω : Dir), G (x • ↑ω) ∂𝕊) - ↑Δ * ∑' (n : ℕ), ∫ (ω : Dir), G (midNode Δ n • ↑ω) ∂𝕊 + ↑Δ * (∑' (n : ℕ), ∫ (ω : Dir), G (midNode Δ n • ↑ω) ∂𝕊 - ∑ n ∈ range K, ∫ (ω : Dir), G (midNode Δ n • ↑ω) ∂𝕊))
  have i := integrable_coupling h.bdd h'.bdd hf
  --> i : Integrable (fun p => ↑(coulombHat p.2) * (ρ (↑p.1.1) p.2 * ρ' (↑p.1.2) (-p.2)) * hat (f (↑p.1.1, ↑p.1.2)) p.2) ((𝕊.prod 𝕊).prod volume)
  rw [coupling_eq h.bdd h'.bdd hf, integral_prod_symm _ i, (integral_polar i.integral_prod_right).2,
    setIntegral_congr_fun (g := fun k : ℝ => 4 * π * ∫ ω, G (k • ω) ∂𝕊) measurableSet_Ioi
      fun k (hk : 0 < k) => ?_, integral_const_mul]
  --> ⊢ ↑((2 * π) ^ 3)⁻¹ * (4 * π) • (4 * ↑π * ∫ (a : ℝ) in Set.Ioi 0, ∫ (ω : Dir), G (a • ↑ω) ∂𝕊 ∂volume) - … = …
  · push_cast [hG, Complex.real_smul]
    --> ⊢ ((2 * ↑π) ^ 3)⁻¹ * (4 * ↑π * …) - 2 / ↑π * ↑Δ * ∑ x ∈ range K, ∫ (ω : Dir), G (midNode Δ x • ↑ω) ∂𝕊 = 2 / ↑π * ((∫ (a : ℝ) in Set.Ioi 0, ∫ (ω : Dir), G (a • ↑ω) ∂𝕊) - ↑Δ * ∑' (x : ℕ), ∫ (ω : Dir), G (midNode Δ x • ↑ω) ∂𝕊 + ↑Δ * (∑' (x : ℕ), ∫ (ω : Dir), G (midNode Δ x • ↑ω) ∂𝕊 - ∑ x ∈ range K, ∫ (ω : Dir), G (midNode Δ x • ↑ω) ∂𝕊))
    generalize ∫ k : ℝ in .Ioi 0, ∫ ω, G (k • ω) ∂𝕊 = z
    --> z : ℂ  ⊢ ((2 * ↑π) ^ 3)⁻¹ * (4 * ↑π * (4 * ↑π * z)) - … = 2 / ↑π * (z - … + …)
    field_simp; /-> ⊢ 4 ^ 2 * z - 2 ^ 4 * ↑Δ * … = 2 ^ 4 * … -/ ring
  --> k : ℝ;  hk : 0 < k
  --> ⊢ k ^ 2 • ∫ (n : Dir), ∫ (x : Dir × Dir), ↑(coulombHat (x, k • ↑n).2) * (ρ ↑(x, k • ↑n).1.1 (x, k • ↑n).2 * ρ' (↑(x, k • ↑n).1.2) (-(x, k • ↑n).2)) * hat (f (↑(x, k • ↑n).1.1, ↑(x, k • ↑n).1.2)) (x, k • ↑n).2 ∂𝕊.prod 𝕊 ∂𝕊 = (fun k => 4 * ↑π * ∫ (ω : Dir), G (k • ↑ω) ∂𝕊) k
  · simp only [mul_assoc (coulombHat _ : ℂ)]
    --> ⊢ k ^ 2 • ∫ (n : Dir), ∫ (x : Dir × Dir), ↑(coulombHat (k • ↑n)) * (ρ (↑x.1) (k • ↑n) * ρ' (↑x.2) (-(k • ↑n)) * hat (f (↑x.1, ↑x.2)) (k • ↑n)) ∂𝕊.prod 𝕊 ∂𝕊 = 4 * ↑π * ∫ (ω : Dir), G (k • ↑ω) ∂𝕊
    simp only [coulombHat, Dir.norm_smul, sq_abs, integral_const_mul, Complex.real_smul]
    --> ⊢ ↑(k ^ 2) * (↑(4 * π / k ^ 2) * ∫ (a : Dir), ∫ (a_1 : Dir × Dir), ρ (↑a_1.1) (k • ↑a) * ρ' (↑a_1.2) (-(k • ↑a)) * hat (f (↑a_1.1, ↑a_1.2)) (k • ↑a) ∂𝕊.prod 𝕊 ∂𝕊) = 4 * ↑π * ∫ (ω : Dir), G (k • ↑ω) ∂𝕊
    rw [← mul_assoc, ← Complex.ofReal_mul, mul_div_cancel₀ _ (by positivity), Complex.ofReal_mul]
    --> ⊢ ↑4 * ↑π * … = 4 * ↑π * ∫ (ω : Dir), G (k • ↑ω) ∂𝕊
    rfl

/-- The Coulomb energy of two charges, as a sum over wave numbers with the weights `w`. -/
noncomputable def tableEnergy (Δ : ℝ) (K : ℕ) (w : ℕ → ℝ) (u u' : ℕ → ℝ → ℂ) (p : Dir × Dir)
    (x : Space) : ℂ :=
  ∑ j ∈ range K, w j * ∫ ω, u j ⟪ω.1, p.1⟫ * u' j ⟪(-ω).1, p.2⟫ * fourierWave (midNode Δ j • ω) x ∂𝕊

/-- The mean of `V f` over the axes and over the direction of a distance `r`. -/
noncomputable def blockMean (V : Dir × Dir → Space → ℂ) (f : Space × Space → Space → ℂ) (r : ℝ) :
    ℂ :=
  ∫ p, V p.1 (r • p.2) * f (p.1.1, p.1.2) (r • p.2) ∂𝕊².prod 𝕊

/-- The Fourier transform of one sphere is bounded. -/
theorem _root_.Jellium.Dipoles.IsFamily.isBdd_sphere (hf : IsFamily f) (r : ℝ) :
    IsBdd fun p : (Space × Space) × Space => ∫ m, fourierWave p.2 (r • m) * f p.1 (r • m) ∂𝕊 :=
  isBdd_mean (.mul (f := fun p : ((Space × Space) × Space) × Dir => fourierWave p.1.2 (r • p.2))
    ⟨by fun_prop, 1, fun _ => (norm_fourierWave _ _).le⟩
    (hf.1.comp fun p : ((Space × Space) × Space) × Dir => (p.1.1, r • p.2.1)))

theorem integrable_axesMean {u u' : ℝ → ℂ} {F : Space × Space → Space → ℂ} (hu : Continuous u)
    (hu' : Continuous u') (hF : IsBdd fun p : (Space × Space) × Space => F p.1 p.2) (k : ℝ) :
    Integrable (fun ω => axesMean ω u u' (F · (k • ω))) 𝕊 :=
  integrable_of_isBdd (isBdd_mean
    (.mul (isBdd_of_continuous fun p : Dir × Dir × Dir => u ⟪p.1.1, p.2.1⟫ * u' ⟪(-p.1).1, p.2.2⟫)
      (hF.comp fun p : Dir × Dir × Dir => ((p.2.1.1, p.2.2.1), k • p.1.1))))

/-- The sums over distances and over wave numbers commute. -/
theorem sum_blockMean {u u' : ℕ → ℝ → ℂ} (hu : ∀ j, Continuous (u j))
    (hu' : ∀ j, Continuous (u' j)) (hf : IsFamily f) (w : ℕ → ℝ) (c : ℝ) (n : ℕ) :
    ∑ i ∈ range n,
        (4 * π * c * midNode c i ^ 2 : ℝ) * blockMean (tableEnergy Δ K w u u') f (midNode c i) =
      ∑ j ∈ range K, w j * waveLayer (u j)
        (u' j) (fun p q => sphereRule c n fun r => fourierWave q r * f p r) (midNode Δ j) := by
  have hb (j) (r : ℝ) := (isBdd_of_continuous fun p : ((Dir × Dir) × Dir) × Dir =>
    u j ⟪p.2.1, p.1.1.1⟫ *
      u' j ⟪(-p.2).1, p.1.1.2⟫ * fourierWave (midNode Δ j • p.2) (r • p.1.2)).mul
    (hf.dirs.1.comp fun p : ((Dir × Dir) × Dir) × Dir => (p.1.1, r • p.1.2.1))
  --> hb : ∀ (j : ℕ) (r : ℝ), IsBdd fun x => u j ⟪↑x.2, ↑x.1.1.1⟫ * u' j ⟪↑(-x.2), ↑x.1.1.2⟫ * fourierWave (midNode Δ j • ↑x.2) (r • ↑x.1.2) * f (↑(x.1.1, r • ↑x.1.2).1.1, ↑(x.1.1, r • ↑x.1.2).1.2) (x.1.1, r • ↑x.1.2).2
  have e (r) : blockMean (tableEnergy Δ K w u u') f r =
      ∑ j ∈ range K, w j * waveLayer (u j) (u' j)
        (fun p q => ∫ m, fourierWave q (r • m) * f p (r • m) ∂𝕊) (midNode Δ j) := by
    simp only [blockMean, tableEnergy, sum_mul, mul_assoc (w _ : ℂ), ← integral_mul_const]
    --> ⊢ ∫ (p : (Dir × Dir) × Dir), ∑ x ∈ range K, ↑(w x) * ∫ (a : Dir), u x ⟪↑a, ↑p.1.1⟫ * u' x ⟪↑(-a), ↑p.1.2⟫ * fourierWave (midNode Δ x • ↑a) (r • ↑p.2) * f (↑p.1.1, ↑p.1.2) (r • ↑p.2) ∂𝕊 ∂(𝕊.prod 𝕊).prod 𝕊 = …
    refine (integral_finsetSum _ fun j _ =>
      (integrable_of_isBdd (isBdd_mean (hb j r))).const_mul _).trans (sum_congr rfl fun j _ => ?_)
    --> j : ℕ;  x✝ : j ∈ range K
    --> ⊢ ∫ (a : (Dir × Dir) × Dir), ↑(w j) * ∫ (x : Dir), u j ⟪↑(a, x).2, ↑(a, x).1.1.1⟫ * u' j ⟪↑(-(a, x).2), ↑(a, x).1.1.2⟫ * fourierWave (midNode Δ j • ↑(a, x).2) (r • ↑(a, x).1.2) * f (↑((a, x).1.1, r • ↑(a, x).1.2).1.1, ↑((a, x).1.1, r • ↑(a, x).1.2).1.2) ((a, x).1.1, r • ↑(a, x).1.2).2 ∂𝕊 ∂(𝕊.prod 𝕊).prod 𝕊 = …
    rw [integral_const_mul, integral_integral_swap (integrable_of_isBdd (hb j r))]
    --> ⊢ ↑(w j) * ∫ (y : Dir), ∫ (x : (Dir × Dir) × Dir), u j ⟪↑(x, y).2, ↑(x, y).1.1.1⟫ * u' j ⟪↑(-(x, y).2), ↑(x, y).1.1.2⟫ * fourierWave (midNode Δ j • ↑(x, y).2) (r • ↑(x, y).1.2) * f (↑((x, y).1.1, r • ↑(x, y).1.2).1.1, ↑((x, y).1.1, r • ↑(x, y).1.2).1.2) ((x, y).1.1, r • ↑(x, y).1.2).2 ∂(𝕊.prod 𝕊).prod 𝕊 ∂𝕊 = …
    refine congrArg _ (integral_congr_ae (.of_forall fun ω =>
      (integral_prod _ (integrable_of_isBdd ((hb j r).comp fun p => (p, ω)))).trans ?_))
    --> ω : Dir
    --> ⊢ ∫ (x : Dir × Dir), ∫ (y : Dir), u j ⟪↑((x, y), ω).2, ↑((x, y), ω).1.1.1⟫ * u' j ⟪↑(-((x, y), ω).2), ↑((x, y), ω).1.1.2⟫ * fourierWave (midNode Δ j • ↑((x, y), ω).2) (r • ↑((x, y), ω).1.2) * f (↑(((x, y), ω).1.1, r • ↑((x, y), ω).1.2).1.1, ↑(((x, y), ω).1.1, r • ↑((x, y), ω).1.2).1.2) (((x, y), ω).1.1, r • ↑((x, y), ω).1.2).2 ∂𝕊 ∂𝕊.prod 𝕊 = (fun ω => axesMean ω (u j) (u' j) fun x => … x (midNode Δ j • ↑ω)) ω
    simp only [axesMean, mul_assoc, integral_const_mul]
  simp only [e, mul_sum, sum_comm (s := range n), mul_left_comm _ (w _ : ℂ)]
  --> ⊢ ∑ y ∈ range K, ∑ x ∈ range n, ↑(w y) * (↑(4 * π * c * midNode c x ^ 2) * waveLayer (u y) (u' y) (fun p q => ∫ (m : Dir), fourierWave q (midNode c x • ↑m) * f p (midNode c x • ↑m) ∂𝕊) (midNode Δ y)) = …
  refine sum_congr rfl fun j _ => (mul_sum ..).symm.trans (congrArg _ ?_)
  --> j : ℕ;  x✝ : j ∈ range K
  --> ⊢ ∑ i ∈ range n, ↑(4 * π * c * midNode c i ^ 2) * waveLayer (u j) (u' j) (fun p q => ∫ (m : Dir), fourierWave q (midNode c i • ↑m) * f p (midNode c i • ↑m) ∂𝕊) (midNode Δ j) = …
  simp only [waveLayer, ← integral_const_mul]
  --> ⊢ ∑ i ∈ range n, ∫ (a : Dir), ↑(4 * π * c * midNode c i ^ 2) * axesMean a (u j) (u' j) fun x => ∫ (m : Dir), fourierWave (midNode Δ j • ↑a) (midNode c i • ↑m) * f x (midNode c i • ↑m) ∂𝕊 ∂𝕊 = ∫ (ω : Dir), axesMean ω (u j) (u' j) fun x => sphereRule c n fun r => fourierWave (midNode Δ j • ↑ω) r * f x r ∂𝕊
  refine (integral_finsetSum _ fun i _ => (integrable_axesMean
    (F := fun p q => ∫ m, fourierWave q (midNode c i • m) * f p (midNode c i • m) ∂𝕊) (hu j) (hu' j)
    (hf.isBdd_sphere _) _).const_mul _).symm.trans (integral_congr_ae (.of_forall fun ω => ?_))
  --> ω : Dir  ⊢ (fun a => ∑ i ∈ range n, …) ω = (fun ω => …) ω
  simp only [axesMean, sphereRule, mul_sum, mul_left_comm _ ((_ : ℝ) : ℂ)]
  rw [integral_finsetSum _ fun i _ => (integrable_axes (hu j) (hu' j)
    ((hf.isBdd_sphere (midNode c i)).comp fun p => (p, midNode Δ j • ω.1))).const_mul _]
  simp only [integral_const_mul]

end Jellium.TwoSided

end Jellium.Upper.TwoSided.Distances

section Jellium.Upper.TwoSided.Restriction

/-!
# Plancherel's inequality on a few spheres

A sum of plane waves with wave vectors on the spheres of a midpoint rule is not square integrable.
But within a window it is almost as small as Plancherel's theorem would say, by Schur's test. So the
errors of leaving out high wave numbers or high degrees grow only as the root of the window's
volume.

The estimate itself is `integral_spherePair_sq_le`. We apply it to the wave numbers in
`norm_spherePair_le`, and to the degrees in `norm_sum_zonal_le`.
-/

open MeasureTheory Real Finset Jellium.Kick Jellium.Math Jellium.Growth Jellium.Dipoles
open Complex (I)
open scoped Shortcuts ComplexConjugate RealInnerProductSpace

namespace Jellium.TwoSided

section Compact

variable {X Z : Type} [TopologicalSpace X] [CompactSpace X] [MeasurableSpace X] [BorelSpace X]
  {μ : Measure X} [IsFiniteMeasure μ] {b B : ℝ} [SecondCountableTopology X]

/-- A bound by the norm of `v z` survives the mean over `z`. -/
theorem norm_mean_le_of_normLe [TopologicalSpace Z] [CompactSpace Z] [MeasurableSpace Z]
    [BorelSpace Z] {ν : Measure Z} [IsProbabilityMeasure ν] {F : Z → ℂ} {N : X → ℂ} (v : Z → X → ℂ)
    (hv : Continuous ↿v) (hB : 0 ≤ B) (hN : NormLe μ N b) (h : ∀ x, NormLe ν (v · x) ‖N x‖)
    (hF : ∀ z b, NormLe μ (v z) b → ‖F z‖ ≤ B * b) : ‖∫ z, F z ∂ν‖ ≤ B * b := by
  have i := integrable_of_continuous (μ := ν.prod μ) fun p => ‖v p.1 p.2‖ ^ 2
  --> i : Integrable (fun p => ‖v p.1 p.2‖ ^ 2) (ν.prod μ)
  have n : NormLe ν (fun z => √(∫ x, ‖v z x‖ ^ 2 ∂μ)) b := (NormLe.of_sq_le
    ((Complex.continuous_ofReal.comp' continuous_sqrt).comp_aestronglyMeasurable
      i.integral_prod_left.1) i.integral_prod_left
    (.of_forall fun z => by rw [Complex.norm_real, norm_eq_abs, sq_abs, sq_sqrt (by positivity)])
    ((integral_integral_swap i).trans_le
      (integral_mono i.integral_prod_right hN.integrable_sq fun x => (h x).integral_le))).mono hN.2
  refine (norm_integral_le_of_norm_le ((n.1.integrable one_le_two).re.const_mul B)
    (.of_forall fun z =>
      hF z _ (.of_sq_le (F := (‖v z ·‖ ^ 2)) (Continuous.aestronglyMeasurable (by fun_prop))
        (integrable_of_continuous _) (.of_forall fun _ => le_rfl) le_rfl))).trans ?_
  --> ⊢ ∫ (x : Z), B * RCLike.re ↑√(∫ (x_1 : X), ‖v x x_1‖ ^ 2 ∂μ) ∂ν ≤ B * b
  rw [integral_const_mul, integral_re (n.1.integrable one_le_two)]
  --> ⊢ B * RCLike.re (∫ (x : Z), ↑√(∫ (x_1 : X), ‖v x x_1‖ ^ 2 ∂μ) ∂ν) ≤ B * b
  exact mul_le_mul_of_nonneg_left ((Complex.re_le_norm _).trans
    (by simpa using n.norm_mean_le (.of_forall fun _ => norm_one.le))) hB

end Compact

/-! ### Waves on concentric spheres -/

/-- The mean of a Gaussian over a sphere that misses its centre. -/
theorem mean_gaussian_le (ω : Dir) {a k k' : ℝ} (ha : 0 < a) (hk : 0 < k) (hk' : 0 < k') :
    k * k' * ∫ n, gaussian (4 * a)⁻¹ (k • ω - k' • n) ∂𝕊 ≤ a * exp (-((k - k') ^ 2 / (4 * a))) := by
  have e (n : Dir) : gaussian (4 * a)⁻¹ (k • ω - k' • n) =
      exp (-((k - k') ^ 2 / (4 * a))) /
        exp (k * k' / (2 * a)) * exp (k * k' / (2 * a) * ⟪ω.1, n⟫) := by
    simp only [gaussian, ← exp_sub, ← exp_add, norm_sub_sq_real, Dir.norm_smul, sq_abs,
      real_inner_smul_left, real_inner_smul_right]
    --> ⊢ rexp (-(4 * a)⁻¹ * (k ^ 2 - 2 * (k' * (k * ⟪↑ω, ↑n⟫)) + k' ^ 2)) = rexp (-((k - k') ^ 2 / (4 * a)) - k * k' / (2 * a) + k * k' / (2 * a) * ⟪↑ω, ↑n⟫)
    ring_nf
  rw [funext e, integral_const_mul, mean_exp_inner ω (by positivity), tubeGain, inv_div, sinh_eq]
  --> ⊢ k * k' * (rexp (-((k - k') ^ 2 / (4 * a))) / rexp (k * k' / (2 * a)) * ((rexp (k * k' / (2 * a)) - rexp (-(k * k' / (2 * a)))) / 2 / (k * k' / (2 * a)))) ≤ …
  grw [sub_le_self _ (exp_pos (-_)).le]
  --> ⊢ k * k' * (… * (rexp (k * k' / (2 * a)) / 2 / (k * k' / (2 * a)))) ≤ …
  exact le_of_eq (by field_simp)

/-- A row sum for Schur's test: a sphere meets itself, and hardly any of its neighbours. -/
theorem sum_exp_neg_sq_le {b : ℝ} (hb : 0 < b) (j K : ℕ) :
    ∑ i ∈ range K, exp (-(b * (j - i) ^ 2)) ≤ 1 + 2 * geomTail b 1 := by
  obtain ⟨s, h⟩ := norm_tsum_int_sub_le (u := fun n => exp (-(b * (n : ℝ) ^ 2))) (C := 1) hb
    (fun n => by
      --> n : ℤ  ⊢ ‖↑(rexp (-(b * ↑n ^ 2)))‖ ≤ 1 * rexp (-(b * |↑n|))
      rw [one_mul, Complex.norm_of_nonneg (exp_pos _).le]
      --> ⊢ rexp (-(b * ↑n ^ 2)) ≤ rexp (-(b * |↑n|))
      gcongr
      --> ⊢ |↑n| ≤ ↑n ^ 2
      exact_mod_cast sq_abs n ▸ Int.le_self_sq |n|) 1
  --> s : Summable fun n => ↑(rexp (-(b * ↑n ^ 2)))
  --> h : ‖∑' (n : ℤ), ↑(rexp (-(b * ↑n ^ 2))) + ↑(rexp (-(b * ↑0 ^ 2))) - ∑ n ∈ range 1, (↑(rexp (-(b * ↑↑n ^ 2))) + ↑(rexp (-(b * ↑(-↑n) ^ 2))))‖ ≤ 2 * 1 * geomTail b 1
  have le := (Complex.summable_ofReal.1 s).sum_le_tsum ((range K).image fun i : ℕ => (j - i : ℤ))
    fun _ _ => (exp_pos _).le
  --> le : ∑ i ∈ image (fun i => ↑j - ↑i) (range K), rexp (-(b * ↑i ^ 2)) ≤ ∑' (i : ℤ), rexp (-(b * ↑i ^ 2))
  rw [sum_image fun _ _ _ _ => by simp] at le
  --> le : ∑ x ∈ range K, rexp (-(b * ↑(↑j - ↑x) ^ 2)) ≤ ∑' (i : ℤ), rexp (-(b * ↑i ^ 2))
  rw [← Complex.ofReal_tsum] at h
  --> h : ‖↑(∑' (a : ℤ), rexp (-(b * ↑a ^ 2))) + ↑(rexp (-(b * ↑0 ^ 2))) - …‖ ≤ 2 * 1 * geomTail b 1
  have := (Complex.re_le_norm _).trans h
  --> this : (↑(∑' (a : ℤ), rexp (-(b * ↑a ^ 2))) + ↑(rexp (-(b * ↑0 ^ 2))) - ∑ n ∈ range 1, (↑(rexp (-(b * ↑↑n ^ 2))) + ↑(rexp (-(b * ↑(-↑n) ^ 2))))).re ≤ 2 * 1 * geomTail b 1
  simp at this le
  --> this : ∑' (a : ℤ), rexp (-(b * ↑a ^ 2)) ≤ 2 * geomTail b 1 + 1
  --> le : ∑ x ∈ range K, rexp (-(b * (↑j - ↑x) ^ 2)) ≤ ∑' (i : ℤ), rexp (-(b * ↑i ^ 2))
  linarith

local notation "𝕂" => Measure.prod Measure.count 𝕊

variable {K : ℕ} {Δ a b B Y : ℝ} {v : Fin K × Dir → ℂ}

/-- The integral of `‖q‖ v(q) G(q)` over `K` spheres. -/
noncomputable def spherePair (Δ : ℝ) (v : Fin K × Dir → ℂ) (G : Space → ℂ) : ℂ :=
  ∫ x : Fin K × Dir, midNode Δ x.1 * v x * G (midNode Δ x.1 • x.2) ∂𝕂

/-- The norm of a `v` whose product with `‖q‖` is `N j` on sphere `j`. -/
noncomputable def sphereNorm (Δ : ℝ) (K : ℕ) (N : ℕ → ℝ) : ℝ :=
  √(∑ j ∈ range K, (N j / midNode Δ j) ^ 2)

/-- What Schur's test gives for a Gaussian of rate `a`. -/
noncomputable def schurBound (Δ a : ℝ) : ℝ :=
  gaussianMass a * (a * (1 + 2 * geomTail (Δ ^ 2 / (4 * a)) 1))

/-- The family `F t` extends to a strip, where its square, divided by some Gaussian of rate `a`, has
an integral of at most `B`. -/
structure Damped (Y a B : ℝ) (F : ℝ → Space → ℂ) : Prop where
  pos : 0 < a
  bound : ∃ β : Space → ℂ → ℝ, (∀ r, Strip Y (β r) (F · r)) ∧
    ∀ z : ℂ, |z.im| < Y → ∃ y, IntegralLe (fun r => β r z ^ 2 / gaussian a (r + y)) B

/-- `f` is `Damped` when its axis turns along any great circle, by a complex angle. -/
def Turns (η a B : ℝ) (f : Space → Space → ℂ) : Prop :=
  ∀ x y : Dir, ⟪x.1, y⟫ = 0 → Damped η a B fun θ => f (cos θ • x + sin θ • y)

theorem Damped.width_pos {F} (h : Damped Y a B F) : 0 < Y := (h.2.choose_spec.1 0).1

theorem exists_normLe {f : Space → ℝ} (h : IntegralLe f B) (h₀ : ∀ r, 0 ≤ f r) :
    ∃ g : Space → ℝ, NormLe volume (g ·) √B ∧ ∀ r, √(f r) ≤ g r :=
  have ⟨_, i, le, total⟩ := h
  ⟨_, .of_sq_le ((Complex.continuous_ofReal.comp' continuous_sqrt).comp_aestronglyMeasurable i.1) i
      (.of_forall fun r => by simp [(h₀ r).trans (le r)]) total,
    fun r => sqrt_le_sqrt (le r)⟩

/-- The inequality of Cauchy and Schwarz, with the Gaussian as a weight. -/
theorem Damped.strip {F} {V : Space → ℂ} (h : Damped Y a B F) (hF : ∀ t, Measurable (F t))
    (hV : Measurable V) (le : ∀ y, IntegralLe (fun r => ‖V r‖ ^ 2 * gaussian a (r + y)) b) :
    Strip Y (fun _ => √b * √B) fun t => ∫ r, V r * F t r := by
  obtain ⟨β, s, h⟩ := h.2
  --> β : Space → ℂ → ℝ;  s : ∀ (r : Space), Strip Y (β r) fun x => F x r
  --> h : ∀ (z : ℂ), |z.im| < Y → ∃ y, IntegralLe (fun r => β r z ^ 2 / gaussian a (r + y)) B
  refine .integral (s 0).1 (fun r => (s r).const_mul le_rfl) (hV.mul <| hF ·) fun z hz => ?_
  --> z : ℂ;  hz : |z.im| < Y
  --> ⊢ ∃ E, Integrable E volume ∧ (∀ᵐ (x : Space), ‖V x‖ * β x z ≤ E x) ∧ ∫ (x : Space), E x ≤ √b * √B
  obtain ⟨y, h⟩ := h z hz
  --> y : Space;  h : IntegralLe (fun r => β r z ^ 2 / gaussian a (r + y)) B
  have pos (r) := gaussian_pos a (r + y)
  --> pos : ∀ (r : Space), 0 < gaussian a (r + y)
  obtain ⟨f, nf, hf⟩ := exists_normLe (le y) fun r => by positivity [pos r]
  --> f : Space → ℝ;  nf : NormLe volume (fun x => ↑(f x)) √b
  --> hf : ∀ (r : Space), √(‖V r‖ ^ 2 * gaussian a (r + y)) ≤ f r
  obtain ⟨g, ng, hg⟩ := exists_normLe h fun r => by positivity [pos r]
  --> g : Space → ℝ;  ng : NormLe volume (fun x => ↑(g x)) √B
  --> hg : ∀ (r : Space), √(β r z ^ 2 / gaussian a (r + y)) ≤ g r
  refine ⟨_, (nf.integrable_mul ng).norm, .of_forall fun r => ?_, nf.integral_norm_mul_le ng⟩
  --> r : Space  ⊢ ‖V r‖ * β r z ≤ ‖↑(f r) * ↑(g r)‖
  grw [← Complex.ofReal_mul, Complex.norm_real, ← le_norm_self,
    ← mul_le_mul_of_nonneg (hf r) (hg r) (sqrt_nonneg _) ((sqrt_nonneg _).trans (hg r)),
    ← sqrt_mul (by positivity [pos r])]
  --> ⊢ ‖V r‖ * β r z ≤ √(‖V r‖ ^ 2 * gaussian a (r + y) * (β r z ^ 2 / gaussian a (r + y)))
  exact le_sqrt_of_sq_le (le_of_eq (by field [(pos r).ne']))

/-- The Fourier transform stays analytic in the axis. -/
theorem Turns.isRound {f} (h : Turns Y a B f) (hf : ∀ n, Measurable (f n)) (q : Space) :
    IsRound Y (√(gaussianMass a) * √B) fun n => hat (f n) q := fun x y e =>
  have ha := (h x y e).pos
  (h x y e).strip (fun _ => hf _) (by fun_prop) fun c => by
    --> ⊢ IntegralLe (fun r => ‖fourierWave q r‖ ^ 2 * gaussian a (r + c)) (gaussianMass a)
    simpa using
      (IntegralLe.of_eq (integrable_gaussian ha) (integral_gaussian_eq_mass ha)).comp_sub (-c)

theorem integral_spheres {E : Type} [NormedAddCommGroup E] [NormedSpace ℝ E] [CompleteSpace E]
    (f : ℕ → Dir → E) (hf : Integrable (fun x : Fin K × Dir => f x.1 x.2) 𝕂) :
    ∫ x : Fin K × Dir, f x.1 x.2 ∂𝕂 = ∑ j ∈ range K, ∫ ω, f j ω ∂𝕊 := by
  rw [integral_prod _ hf, integral_count, Finset.sum_range]

theorem continuous_spherePair (hv : Continuous v) :
    Continuous fun r => spherePair Δ v (fourierWave · r) := by
  simpa [spherePair] using continuous_parametric_integral_of_continuous (μ := 𝕂)
    (f := fun r (x : Fin K × Dir) => midNode Δ x.1 * v x * fourierWave (midNode Δ x.1 • x.2) r)
    (by fun_prop) isCompact_univ

theorem integral_mean_fourierWave_mul {X : Type} [MeasurableSpace X] {μ : Measure X} [SFinite μ]
    {c : X → ℂ} {q : X → Space} {f : Space → ℂ} (hc : Integrable c μ) (hq : Measurable q)
    (hf : Integrable f) :
    Integrable (fun r => (∫ x, c x * fourierWave (q x) r ∂μ) * f r) ∧
    ∫ r, (∫ x, c x * fourierWave (q x) r ∂μ) * f r = ∫ x, c x * hat f (q x) ∂μ := by
  have i := (hc.mul_prod hf).bdd_mul (f := fun p => fourierWave (q p.1) p.2) (by fun_prop)
    (.of_forall fun _ => (norm_fourierWave _ _).le)
  --> i : Integrable (fun x => fourierWave (q x.1) x.2 * (c x.1 * f x.2)) (μ.prod volume)
  simp only [hat, ← integral_mul_const, ← integral_const_mul, mul_assoc, mul_left_comm (c _)]
  --> ⊢ Integrable (fun r => ∫ (a : X), fourierWave (q a) r * (c a * f r) ∂μ) volume ∧ ∫ (r : Space), ∫ (a : X), fourierWave (q a) r * (c a * f r) ∂μ = ∫ (x : X), ∫ (a : Space), fourierWave (q x) a * (c x * f a) ∂μ
  exact ⟨i.integral_prod_right, (integral_integral_swap i).symm⟩

/-- A restriction estimate for waves on concentric spheres. In momentum space the Gaussian links
only nearby points, so Schur's test applies. -/
theorem integral_spherePair_sq_le (hΔ : 0 < Δ) (ha : 0 < a) (hv : Continuous v) (y : Space) :
    IntegralLe (fun r => ‖spherePair Δ v (fourierWave · r)‖ ^ 2 * gaussian a (r + y))
      ((∫ x, ‖v x‖ ^ 2 ∂𝕂) * schurBound Δ a) := by
  have hk := midNode_pos hΔ
  --> hk : ∀ (n : ℕ), 0 < midNode Δ n
  have hm : 0 ≤ gaussianMass a := by unfold gaussianMass; /-> ⊢ 0 ≤ √(π / a) ^ 3 -/ positivity
  let q (x : Fin K × Dir) := midNode Δ x.1 • x.2.1
  let c (x : Fin K × Dir) := midNode Δ x.1 * v x
  have e (r) : ∫ p, c p.1 * conj (c p.2) * fourierWave (q p.1 - q p.2) r ∂Measure.prod 𝕂 𝕂 =
      (‖spherePair Δ v (fourierWave · r)‖ ^ 2 : ℝ) := by
    rw [Complex.ofReal_pow, ← Complex.mul_conj', spherePair, ← integral_conj, ← integral_prod_mul]
    --> ⊢ … = ∫ (z : (Fin K × Dir) × Fin K × Dir), ↑(midNode Δ ↑z.1.1) * v z.1 * fourierWave (midNode Δ ↑z.1.1 • ↑z.1.2) r * (starRingEnd ℂ) (↑(midNode Δ ↑z.2.1) * v z.2 * fourierWave (midNode Δ ↑z.2.1 • ↑z.2.2) r) ∂𝕂.prod 𝕂
    refine integral_congr_ae (.of_forall fun p => ?_)
    --> p : (Fin K × Dir) × Fin K × Dir  ⊢ (fun p => …) p = (fun z => …) p
    have (k k' : Space) : fourierWave (k - k') r = fourierWave k r * conj (fourierWave k' r) := by
      simp [fourierWave, ← Complex.exp_conj, ← Complex.exp_add, inner_sub_left]; /-> ⊢ Complex.exp ((↑⟪k', r⟫ - ↑⟪k, r⟫) * I) = Complex.exp (-(↑⟪k, r⟫ * I) + ↑⟪k', r⟫ * I) -/ ring_nf
    simp only [this, c, q, map_mul]; /-> ⊢ ↑(midNode Δ ↑p.1.1) * v p.1 * ((starRingEnd ℂ) ↑(midNode Δ ↑p.2.1) * (starRingEnd ℂ) (v p.2)) * (fourierWave (midNode Δ ↑p.1.1 • ↑p.1.2) r * (starRingEnd ℂ) (fourierWave (midNode Δ ↑p.2.1 • ↑p.2.2) r)) = ↑(midNode Δ ↑p.1.1) * v p.1 * fourierWave (midNode Δ ↑p.1.1 • ↑p.1.2) r * ((starRingEnd ℂ) ↑(midNode Δ ↑p.2.1) * (starRingEnd ℂ) (v p.2) * (starRingEnd ℂ) (fourierWave (midNode Δ ↑p.2.1 • ↑p.2.2) r)) -/ ring
  obtain ⟨i, eq⟩ :=
    integral_mean_fourierWave_mul (q := fun p => q p.1 - q p.2) (f := fun r => gaussian a (r + y))
      (integrable_of_continuous (μ := Measure.prod 𝕂 𝕂) fun p => c p.1 * conj (c p.2))
      (Continuous.measurable (by fun_prop)) ((integrable_gaussian ha).comp_add_right y).ofReal
  --> i : Integrable (fun r => (∫ (x : (Fin K × Dir) × Fin K × Dir), c x.1 * (starRingEnd ℂ) (c x.2) * fourierWave (q x.1 - q x.2) r ∂𝕂.prod 𝕂) * ↑(gaussian a (r + y))) volume
  --> eq : ∫ (r : Space), (∫ (x : (Fin K × Dir) × Fin K × Dir), c x.1 * (starRingEnd ℂ) (c x.2) * fourierWave (q x.1 - q x.2) r ∂𝕂.prod 𝕂) * ↑(gaussian a (r + y)) = ∫ (x : (Fin K × Dir) × Fin K × Dir), c x.1 * (starRingEnd ℂ) (c x.2) * hat (fun r => ↑(gaussian a (r + y))) (q x.1 - q x.2) ∂𝕂.prod 𝕂
  simp only [e, ← Complex.ofReal_mul, integral_complex_ofReal, hat_comp_add (gaussian a ·),
    hat_gaussian ha] at i eq
  -- Each row of the kernel has a bounded sum: first over one sphere, and then over the spheres.
  --> i : Integrable (fun r => ↑(‖spherePair Δ v fun x => fourierWave x r‖ ^ 2 * gaussian a (r + y))) volume
  --> eq : ↑(∫ (x : Space), ‖spherePair Δ v fun x_1 => fourierWave x_1 x‖ ^ 2 * gaussian a (x + y)) = ∫ (x : (Fin K × Dir) × Fin K × Dir), c x.1 * (starRingEnd ℂ) (c x.2) * (fourierWave (q x.1 - q x.2) (-y) * ↑(gaussianMass a * gaussian (4 * a)⁻¹ (q x.1 - q x.2))) ∂𝕂.prod 𝕂
  refine ⟨_, i.re, fun _ => le_rfl,
    (congrArg Complex.re eq).trans_le
      ((Complex.re_le_norm _).trans ((norm_integral_le_integral_norm _).trans
        (le_of_eq_of_le ?_ (integral_kernel_le
          (k := fun x y =>
            gaussianMass a * (midNode Δ x.1 * midNode Δ y.1 * gaussian (4 * a)⁻¹ (q x - q y)))
          (by fun_prop) (fun x y => ⟨?_, ?_⟩) (fun x => ?_) hv))))⟩
  --> ⊢ ∫ (a_1 : (Fin K × Dir) × Fin K × Dir), ‖c a_1.1 * (starRingEnd ℂ) (c a_1.2) * (fourierWave (q a_1.1 - q a_1.2) (-y) * ↑(gaussianMass a * gaussian (4 * a)⁻¹ (q a_1.1 - q a_1.2)))‖ ∂𝕂.prod 𝕂 = ∫ (p : (Fin K × Dir) × Fin K × Dir), ‖v p.1‖ * ‖v p.2‖ * (gaussianMass a * (midNode Δ ↑p.1.1 * midNode Δ ↑p.2.1 * gaussian (4 * a)⁻¹ (q p.1 - q p.2))) ∂𝕂.prod 𝕂
  · exact integral_congr_ae (.of_forall fun p => by
      --> p : (Fin K × Dir) × Fin K × Dir  ⊢ (fun a_1 => …) p = (fun p => …) p
      simp [c, abs_of_pos (hk _), abs_of_nonneg hm, abs_of_pos (gaussian_pos _ _)]; /-> ⊢ midNode Δ ↑p.1.1 * ‖v p.1‖ * (midNode Δ ↑p.2.1 * ‖v p.2‖) * (gaussianMass a * gaussian (a⁻¹ * 4⁻¹) (q p.1 - q p.2)) = ‖v p.1‖ * ‖v p.2‖ * (gaussianMass a * (midNode Δ ↑p.1.1 * midNode Δ ↑p.2.1 * gaussian (a⁻¹ * 4⁻¹) (q p.1 - q p.2))) -/ ring)
  --> i : Integrable (fun r => ↑(‖spherePair Δ v fun x => fourierWave x r‖ ^ 2 * gaussian a (r + y✝))) volume
  --> eq : ↑(∫ (x : Space), … * gaussian a (x + y✝)) = ∫ (x : (Fin K × Dir) × Fin K × Dir), c x.1 * (starRingEnd ℂ) (c x.2) * (fourierWave (q x.1 - q x.2) (-y✝) * …) ∂𝕂.prod 𝕂
  --> x y : Fin K × Dir
  --> ⊢ 0 ≤ gaussianMass a * (midNode Δ ↑x.1 * midNode Δ ↑y.1 * gaussian (4 * a)⁻¹ (q x - q y))
  · exact mul_nonneg hm (mul_pos (mul_pos (hk _) (hk _)) (gaussian_pos _ _)).le
  --> i : Integrable (fun r => ↑(‖spherePair Δ v fun x => fourierWave x r‖ ^ 2 * gaussian a (r + y✝))) volume
  --> eq : ↑(∫ (x : Space), … * gaussian a (x + y✝)) = ∫ (x : (Fin K × Dir) × Fin K × Dir), c x.1 * (starRingEnd ℂ) (c x.2) * (fourierWave (q x.1 - q x.2) (-y✝) * …) ∂𝕂.prod 𝕂
  --> x y : Fin K × Dir
  --> ⊢ gaussianMass a * (midNode Δ ↑y.1 * midNode Δ ↑x.1 * gaussian (4 * a)⁻¹ (q y - q x)) = gaussianMass a * (midNode Δ ↑x.1 * midNode Δ ↑y.1 * gaussian (4 * a)⁻¹ (q x - q y))
  · simp only [gaussian, norm_sub_rev (q x), mul_comm (midNode Δ x.1)]
  --> x : Fin K × Dir
  --> ⊢ ∫ (y : Fin K × Dir), gaussianMass a * (midNode Δ ↑x.1 * midNode Δ ↑y.1 * gaussian (4 * a)⁻¹ (q x - q y)) ∂𝕂 ≤ schurBound Δ a
  rw [integral_const_mul, integral_spheres
    (fun j ω => midNode Δ x.1 * midNode Δ j * gaussian (4 * a)⁻¹ (q x - midNode Δ j • ω))
    (integrable_of_continuous _), schurBound]
  --> ⊢ gaussianMass a * ∑ j ∈ range K, ∫ (ω : Dir), midNode Δ ↑x.1 * midNode Δ j * gaussian (4 * a)⁻¹ (q x - midNode Δ j • ↑ω) ∂𝕊 ≤ gaussianMass a * (a * (1 + 2 * geomTail (Δ ^ 2 / (4 * a)) 1))
  grw [← sum_exp_neg_sq_le (by positivity) x.1 K]
  --> ⊢ … ≤ gaussianMass a * (a * ∑ i ∈ range K, rexp (-(Δ ^ 2 / (4 * a) * (↑↑x.1 - ↑i) ^ 2)))
  rw [mul_sum _ _ a]
  --> ⊢ … ≤ gaussianMass a * ∑ i ∈ range K, a * …
  gcongr with j
  --> j : ℕ;  a✝ : j ∈ range K  ⊢ … ≤ a * rexp (-(Δ ^ 2 / (4 * a) * (↑↑x.1 - ↑j) ^ 2))
  exact (integral_const_mul ..).trans_le
    ((mean_gaussian_le x.2 ha (hk _) (hk _)).trans_eq (by unfold midNode; /-> ⊢ a * rexp (-((Δ * (1 / 2 + ↑↑x.1) - Δ * (1 / 2 + ↑j)) ^ 2 / (4 * a))) = … -/ ring_nf))

/-- The restriction estimate, for an analytic family of functions. -/
theorem Damped.strip_spherePair {F} (h : Damped Y a B F) (hΔ : 0 < Δ)
    (hi : ∀ t, Measurable (F t) ∧ Integrable (F t)) (hv : Continuous v) (hb : NormLe 𝕂 v b) :
    Strip Y (fun _ => √(schurBound Δ a) * √B * b) fun t => spherePair Δ v (hat (F t)) :=
  ((h.strip (hi · |>.1) (continuous_spherePair hv).measurable
    (integral_spherePair_sq_le hΔ h.1 hv)).mono
    fun _ _ => by grw [sqrt_mul (by positivity), hb.le, mul_rotate]).congr fun t =>
      (integral_mean_fourierWave_mul (integrable_of_continuous fun x => midNode Δ x.1 * v x)
        (Continuous.measurable (by fun_prop)) (hi t).2).2

/-- A function in a tube has little weight on the outer spheres. -/
theorem norm_spherePair_le {f : Space → ℂ} (h : ∀ ω : Dir, Damped Y a B fun t r => f (r + t • ω))
    (hΔ : 0 < Δ) (hf : Measurable f) (hi : Integrable f) (hv : Continuous v)
    (hb : NormLe 𝕂 (fun x : Fin K × Dir => √(tubeGain (2 * Y * midNode Δ x.1)) * v x) b) :
    ‖spherePair Δ v (hat f)‖ ≤ √(schurBound Δ a) * √B * b := by
  have hY := (h .up).width_pos
  --> hY : 0 < Y
  have hc := continuous_hat hi
  --> hc : Continuous (hat f)
  have pos (j) := mul_pos (mul_pos two_pos hY) (midNode_pos hΔ j)
  -- An imaginary shift along `m` multiplies a wave by `e m`. We average over `m`, with the best
  -- weights.
  --> pos : ∀ (j : ℕ), 0 < 2 * Y * midNode Δ j
  let e (m : Dir) (x : Fin K × Dir) := exp (Y * ⟪midNode Δ x.1 • x.2.1, m⟫)
  have he (x) : ∫ m, e m x ^ 2 ∂𝕊 = (tubeGain (2 * Y * midNode Δ x.1))⁻¹ := by
    rw [← mean_exp_inner x.2 (pos x.1).ne']
    --> ⊢ ∫ (m : Dir), e m x ^ 2 ∂𝕊 = ∫ (n : Dir), rexp (2 * Y * midNode Δ ↑x.1 * ⟪↑x.2, ↑n⟫) ∂𝕊
    simp only [e, ← exp_nat_mul, real_inner_smul_left, mul_assoc, Nat.cast_ofNat]
  obtain ⟨γ, hγ⟩ : ∃ γ : ℕ → ℝ, ∀ j, γ j = tubeGain (2 * Y * midNode Δ j) := ⟨_, fun _ => rfl⟩
  let u (m) (x : Fin K × Dir) := γ x.1 * v x * e m x
  have hu : Continuous ↿u := by fun_prop
  let g (m : Dir) (x) (z : ℂ) := midNode Δ x.1 * u m x *
    (.exp (z * I * ⟪midNode Δ x.1 • x.2.1, m⟫) * hat f (midNode Δ x.1 • x.2))
  refine (congrArg norm ?_).trans_le (norm_mean_le_of_normLe (ν := 𝕊)
    (F := fun m => ∫ x, g m x (Y / I) ∂𝕂) u hu (by positivity) hb (fun x => ?_) fun m b hb => ?_)
  --> ⊢ spherePair Δ v (hat f) = ∫ (z : Dir), ∫ (x : Fin K × Dir), g z x (↑Y / I) ∂𝕂 ∂𝕊
  · rw [integral_integral_swap (integrable_of_continuous _)]
    --> ⊢ spherePair Δ v (hat f) = ∫ (y : Fin K × Dir), ∫ (x : Dir), g x y (↑Y / I) ∂𝕊 ∂𝕂
    refine integral_congr_ae (.of_forall fun x => (mul_one _).symm.trans ?_)
    --> x : Fin K × Dir
    --> ⊢ (fun x => ↑(midNode Δ ↑x.1) * v x * hat f (midNode Δ ↑x.1 • ↑x.2)) x * 1 = (fun y => ∫ (x : Dir), g x y (↑Y / I) ∂𝕊) x
    rw [← Complex.ofReal_eq_one.2 (mul_inv_cancel₀ (tubeGain_pos (pos x.1)).ne'), ← he,
      ← integral_const_mul, ← integral_complex_ofReal, ← integral_const_mul]
    --> ⊢ ∫ (a : Dir), … * ↑(tubeGain (2 * Y * midNode Δ ↑x.1) * e a x ^ 2) ∂𝕊 = …
    exact integral_congr_ae (.of_forall fun m => by
      --> m : Dir  ⊢ (fun a => …) m = (fun x_1 => g x_1 x (↑Y / I)) m
      push_cast [g, u, e, hγ, div_mul_cancel₀ _ Complex.I_ne_zero]; /-> ⊢ … * (↑(tubeGain (2 * Y * midNode Δ ↑x.1)) * Complex.exp (↑Y * ↑⟪midNode Δ ↑x.1 • ↑x.2, ↑m⟫) ^ 2) = ↑(midNode Δ ↑x.1) * (↑(tubeGain (2 * Y * midNode Δ ↑x.1)) * v x * Complex.exp (↑Y * ↑⟪midNode Δ ↑x.1 • ↑x.2, ↑m⟫)) * (Complex.exp (↑Y * ↑⟪midNode Δ ↑x.1 • ↑x.2, ↑m⟫) * hat f (midNode Δ ↑x.1 • ↑x.2)) -/ ring)
  --> x : Fin K × Dir  ⊢ NormLe 𝕊 (fun x_1 => u x_1 x) ‖↑√(tubeGain (2 * Y * midNode Δ ↑x.1)) * v x‖
  · refine ((NormLe.of_sq_le (f := (e · x)) (by fun_prop) (integrable_of_continuous (e · x ^ 2))
      (by simp) (he x).le).const_mul le_rfl).mono ?_
    --> ⊢ ‖↑(γ ↑x.1) * v x‖ * √(tubeGain (2 * Y * midNode Δ ↑x.1))⁻¹ ≤ ‖↑√(tubeGain (2 * Y * midNode Δ ↑x.1)) * v x‖
    rw [hγ, norm_mul, norm_mul, mul_right_comm, Complex.norm_of_nonneg (tubeGain_pos (pos _)).le,
      Complex.norm_of_nonneg (sqrt_nonneg _), sqrt_inv, ← div_eq_mul_inv, div_sqrt]
  -- Each shifted function obeys the plain estimate.
  --> hb✝ : NormLe 𝕂 (fun x => ↑√(tubeGain (2 * Y * midNode Δ ↑x.1)) * v x) b✝;  m : Dir
  --> hb : NormLe 𝕂 (u m) b  ⊢ ‖∫ (x : Fin K × Dir), g m x (↑Y / I) ∂𝕂‖ ≤ √(schurBound Δ a) * √B * b
  refine Strip.norm_entire_le (G := fun z => ∫ x, g m x z ∂𝕂)
    (((h m).strip_spherePair hΔ
      (fun _ => ⟨hf.comp (measurable_add_const _), hi.comp_add_right _⟩) (by fun_prop) hb).congr
      fun t => integral_congr_ae (.of_forall fun x => ?_))
    (fun z => ?_) (by simp [abs_of_pos hY])
  --> t : ℝ;  x : Fin K × Dir
  --> ⊢ (fun x => ↑(midNode Δ ↑x.1) * u m x * hat (fun r => f (r + t • ↑m)) (midNode Δ ↑x.1 • ↑x.2)) x = (fun x => g m x ↑t) x
  · push_cast [g, hat_comp_add, fourierWave, inner_neg_right, real_inner_smul_right]; /-> ⊢ ↑(midNode Δ ↑x.1) * u m x * (Complex.exp (- -(↑t * ↑⟪midNode Δ ↑x.1 • ↑x.2, ↑m⟫) * I) * hat f (midNode Δ ↑x.1 • ↑x.2)) = ↑(midNode Δ ↑x.1) * u m x * (Complex.exp (↑t * I * ↑⟪midNode Δ ↑x.1 • ↑x.2, ↑m⟫) * hat f (midNode Δ ↑x.1 • ↑x.2)) -/ ring_nf
  --> z : ℂ  ⊢ DifferentiableAt ℂ (fun z => ∫ (x : Fin K × Dir), g m x z ∂𝕂) z
  exact (differentiableAt_integral_of_strip (g := g m) (b := fun z => ∫ x, ‖g m x z‖ ∂𝕂)
    (fun _ _ _ => by fun_prop) (fun _ => Continuous.measurable (by fun_prop)) (by
      --> ⊢ Continuous fun z => ∫ (x : Fin K × Dir), ‖g m x z‖ ∂𝕂
      simpa using continuous_parametric_integral_of_continuous (μ := 𝕂) (f := fun z x => ‖g m x z‖)
        (by fun_prop) isCompact_univ)
    (fun z _ => ⟨_, integrable_of_continuous (‖g m · z‖), .of_forall fun _ => le_rfl, le_rfl⟩) z
    (lt_add_one _)).1

/-! ### Means over the axes of two charges -/

/-- A function of the angle with an axis, of norm at most `N`. -/
def IsZonalLe (u : ℝ → ℂ) (N : ℝ) : Prop :=
  Continuous u ∧ ∀ ω : Dir, NormLe 𝕊 (fun n => u ⟪ω.1, n⟫) N

theorem isZonalLe {u : ℝ → ℂ} (h : NormLe heightMeasure u b) (hu : Continuous u := by fun_prop) :
    IsZonalLe u b :=
  ⟨hu, fun ω => h.comp ω.measurePreserving_inner⟩

variable {u u' : ℕ → ℝ → ℂ} {N N' : ℕ → ℝ} {F : Space × Space → Space → ℂ}

/-- From a bound for fixed axes to one for their mean. -/
theorem norm_sum_waveLayer_le (hΔ : 0 < Δ) (hu : ∀ j < K, IsZonalLe (u j) (N j))
    (hu' : ∀ j < K, IsZonalLe (u' j) (N' j))
    (hF : IsBdd fun p : (Dir × Dir) × Space => F (p.1.1, p.1.2) p.2) (hB : 0 ≤ B) (w γ : ℕ → ℝ)
    (h : ∀ (n n' : Dir) (v : Fin K × Dir → ℂ) b, Continuous v →
      NormLe 𝕂 (fun x : Fin K × Dir => γ x.1 * v x) b → ‖spherePair Δ v (F (n, n'))‖ ≤ B * b) :
    ‖∑ j ∈ range K, w j * waveLayer (u j) (u' j) F (midNode Δ j)‖ ≤
      B * sphereNorm Δ K fun j => γ j * w j * (N j * N' j) := by
  have hk (j) := (midNode_pos hΔ j).ne'
  --> hk : ∀ (j : ℕ), midNode Δ j ≠ 0
  let v (p : Dir × Dir) (x : Fin K × Dir) :=
    (w x.1 / midNode Δ x.1 : ℝ) * (u x.1 ⟪x.2.1, p.1⟫ * u' x.1 ⟪(-x.2).1, p.2⟫)
  have c {u : ℕ → ℝ → ℂ} {N : ℕ → ℝ} (h : ∀ j < K, IsZonalLe (u j) (N j)) :
      Continuous fun p : Fin K × ℝ => u p.1 p.2 :=
    continuous_prod_of_discrete_left.2 fun j => (h j j.2).1
  have hv : Continuous ↿v := .mul (by fun_prop (disch := simp [hk]))
    (((c hu).comp₂ (by fun_prop) (by fun_prop)).mul ((c hu').comp₂ (by fun_prop) (by fun_prop)))
  have hN : Continuous fun x : Fin K × Dir =>
      ((γ x.1 * w x.1 * (N x.1 * N' x.1) / midNode Δ x.1 : ℝ) : ℂ) := by
    fun_prop (disch := simp [hk])
  -- The two axes are independent, so on each sphere the mean square is a product.
  refine (congrArg norm ?_).trans_le (norm_mean_le_of_normLe (ν := 𝕊²) (μ := 𝕂)
    (fun p (x : Fin K × Dir) => γ x.1 * v p x) (.mul (by fun_prop) hv) hB
    (.of_sq_le hN.aestronglyMeasurable (integrable_of_continuous _ (hN.norm.fun_pow 2))
      (.of_forall fun _ => le_rfl) ?_)
    (fun x => ?_) fun p b => h p.1 p.2 _ b (hv.comp (.prodMk_right p)))
  --> ⊢ … = ∫ (z : Dir × Dir), spherePair Δ (v z) (F (↑z.1, ↑z.2)) ∂𝕊.prod 𝕊
  · have i := integrable_of_isBdd (μ := 𝕊².prod 𝕂)
      ((isBdd_of_continuous (fun p : (Dir × Dir) × Fin K × Dir => midNode Δ p.2.1 * v p.1 p.2)
        (.mul (by fun_prop) hv)).mul
        (hF.comp (fun p : (Dir × Dir) × Fin K × Dir => (p.1, midNode Δ p.2.1 • p.2.2.1))
          (Continuous.measurable (by fun_prop))))
    --> i : Integrable (fun x => ↑(midNode Δ ↑x.2.1) * v x.1 x.2 * F (↑(x.1, midNode Δ ↑x.2.1 • ↑x.2.2).1.1, ↑(x.1, midNode Δ ↑x.2.1 • ↑x.2.2).1.2) (x.1, midNode Δ ↑x.2.1 • ↑x.2.2).2) ((𝕊.prod 𝕊).prod 𝕂)
    refine .trans ?_ ((integral_integral_swap i).trans (integral_prod _ i.integral_prod_right)).symm
    --> ⊢ … = ∫ (x : Fin K), ∫ (y : Dir), ∫ (x_1 : Dir × Dir), ↑(midNode Δ ↑(x_1, x, y).2.1) * v (x_1, x, y).1 (x_1, x, y).2 * F (↑((x_1, x, y).1, midNode Δ ↑(x_1, x, y).2.1 • ↑(x_1, x, y).2.2).1.1, ↑((x_1, x, y).1, midNode Δ ↑(x_1, x, y).2.1 • ↑(x_1, x, y).2.2).1.2) ((x_1, x, y).1, midNode Δ ↑(x_1, x, y).2.1 • ↑(x_1, x, y).2.2).2 ∂𝕊.prod 𝕊 ∂𝕊 ∂Measure.count
    simp only [integral_count, Finset.sum_range, waveLayer, axesMean, ← integral_const_mul, v,
      ← mul_assoc, ← Complex.ofReal_mul, mul_div_cancel₀ _ (midNode_pos hΔ _).ne']
  --> ⊢ ∫ (x : Fin K × Dir), ‖↑(γ ↑x.1 * w ↑x.1 * (N ↑x.1 * N' ↑x.1) / midNode Δ ↑x.1)‖ ^ 2 ∂𝕂 ≤ ∑ j ∈ range K, ((fun j => γ j * w j * (N j * N' j)) j / midNode Δ j) ^ 2
  · rw [integral_prod _ (integrable_of_continuous _ (hN.norm.fun_pow 2))]
    --> ⊢ ∫ (x : Fin K), ∫ (y : Dir), ‖↑(γ ↑(x, y).1 * w ↑(x, y).1 * (N ↑(x, y).1 * N' ↑(x, y).1) / midNode Δ ↑(x, y).1)‖ ^ 2 ∂𝕊 ∂Measure.count ≤ …
    simp only [integral_const, probReal_univ, one_smul, integral_count, Finset.sum_range,
      Complex.norm_real, norm_eq_abs, sq_abs, le_rfl]
  --> x : Fin K × Dir
  --> ⊢ NormLe (𝕊.prod 𝕊) (fun x_1 => ↑(γ ↑x.1) * v x_1 x) ‖↑(γ ↑x.1 * w ↑x.1 * (N ↑x.1 * N' ↑x.1) / midNode Δ ↑x.1)‖
  obtain ⟨⟨c, n⟩, c', n'⟩ := And.intro (hu _ x.1.2) (hu' _ x.1.2)
  --> c : Continuous (u ↑x.1);  n : ∀ (ω : Dir), NormLe 𝕊 (fun n => u ↑x.1 ⟪↑ω, ↑n⟫) (N ↑x.1)
  --> c' : Continuous (u' ↑x.1);  n' : ∀ (ω : Dir), NormLe 𝕊 (fun n => u' ↑x.1 ⟪↑ω, ↑n⟫) (N' ↑x.1)
  refine (((NormLe.of_sq_le (by fun_prop) ((n x.2).integrable_sq.mul_prod (n' (-x.2)).integrable_sq)
    (.of_forall fun _ => by rw [norm_mul, mul_pow])
    ((integral_prod_mul _ _).trans_le (mul_le_mul (n x.2).integral_le (n' (-x.2)).integral_le
      (by positivity) (sq_nonneg _)))).const_mul le_rfl).const_mul le_rfl).mono (le_of_eq ?_)
  --> ⊢ ‖↑(γ ↑x.1)‖ * (‖↑(w ↑x.1 / midNode Δ ↑x.1)‖ * √(N ↑x.1 ^ 2 * N' ↑x.1 ^ 2)) = …
  simp only [← mul_pow, sqrt_sq_eq_abs, Complex.norm_real, norm_eq_abs, ← abs_mul]
  --> ⊢ |γ ↑x.1 * (w ↑x.1 / midNode Δ ↑x.1 * (N ↑x.1 * N' ↑x.1))| = |… / midNode Δ ↑x.1|
  ring_nf

/-- A zonal harmonic is the kernel of the projection on its degree. -/
theorem mean_zonal_mul_zonal (l : ℕ) (ω n : Dir) :
    ∫ m, zonal l ⟪ω.1, m⟫ * (√(2 * l + 1) * zonal l ⟪m.1, n⟫) ∂𝕊 = zonal l ⟪ω.1, n⟫ := by
  have e (m : Dir) : zonal l ⟪m.1, n⟫ = ∑ x ∈ range (l + 1) ×ˢ range 2,
      realY l x.1 x.2 m * (realY l x.1 x.2 n * (4 * π / (2 * l + 1) * √(2 * l + 1))) := by
    simp only [← mul_assoc, ← sum_mul, sum_product, sum_realY_mul l m.norm n.norm, zonal]; /-> ⊢ √(2 * ↑l + 1) * legendre l ⟪↑m, ↑n⟫ = (2 * ↑l + 1) / (4 * π) * legendre l ⟪↑m, ↑n⟫ * (4 * π / (2 * ↑l + 1)) * √(2 * ↑l + 1) -/ field
  simp only [e, mul_sum]
  --> ⊢ ∫ (m : Dir), ∑ i ∈ range (l + 1) ×ˢ range 2, zonal l ⟪↑ω, ↑m⟫ * (√(2 * ↑l + 1) * (realY l i.1 i.2 ↑m * (realY l i.1 i.2 ↑n * (4 * π / (2 * ↑l + 1) * √(2 * ↑l + 1))))) ∂𝕊 = ∑ x ∈ range (l + 1) ×ˢ range 2, realY l x.1 x.2 ↑ω * (realY l x.1 x.2 ↑n * (4 * π / (2 * ↑l + 1) * √(2 * ↑l + 1)))
  refine (integral_finsetSum _ fun _ _ => integrable_of_continuous _).trans
    (sum_congr rfl fun x hx => ?_)
  --> x : ℕ × ℕ;  hx : x ∈ range (l + 1) ×ˢ range 2
  --> ⊢ ∫ (a : Dir), zonal l ⟪↑ω, ↑a⟫ * (√(2 * ↑l + 1) * (realY l x.1 x.2 ↑a * …)) ∂𝕊 = realY l x.1 x.2 ↑ω * (realY l x.1 x.2 ↑n * (4 * π / (2 * ↑l + 1) * √(2 * ↑l + 1)))
  simp only [← mul_assoc _ _ (realY l _ _ n * _), integral_mul_const]
  --> ⊢ (∫ (a : Dir), zonal l ⟪↑ω, ↑a⟫ * (√(2 * ↑l + 1) * realY l x.1 x.2 ↑a) ∂𝕊) * … = …
  rw [← integral_legendre_mul_realY (mem_range_succ_iff.1 (mem_product.1 hx).1) ω.norm,
    integral_dir fun m => zonal l ⟪ω.1, m⟫ * (√(2 * l + 1) * realY l x.1 x.2 m), ← integral_smul]
  --> ⊢ (∫ (a : Space), (4 * π)⁻¹ • (zonal l ⟪↑ω, a⟫ * (√(2 * ↑l + 1) * realY l x.1 x.2 a)) ∂sphereMeasure) * … = (∫ (ω_1 : Space), (2 * ↑l + 1) / (4 * π) * legendre l ⟪↑ω, ω_1⟫ * realY l x.1 x.2 ω_1 ∂sphereMeasure) * …
  congr 2 with m
  --> m : Space
  --> ⊢ (4 * π)⁻¹ • (zonal l ⟪↑ω, m⟫ * (√(2 * ↑l + 1) * realY l x.1 x.2 m)) = (2 * ↑l + 1) / (4 * π) * legendre l ⟪↑ω, m⟫ * realY l x.1 x.2 m
  rw [zonal, mul_mul_mul_comm, mul_self_sqrt (by positivity), smul_eq_mul]
  --> ⊢ (4 * π)⁻¹ * ((2 * ↑l + 1) * (legendre l ⟪↑ω, m⟫ * realY l x.1 x.2 m)) = …
  ring

/-- One degree of the first charge, against a function that is analytic in the first axis. -/
theorem norm_sum_zonal_le {f : Space × Space → Space → ℂ} {η : ℝ} {l : ℕ} (hΔ : 0 < Δ)
    (hf : IsFamily f) (h : ∀ n' : Dir, Turns η a B fun n => f (n, n'))
    (hu' : ∀ j < K, IsZonalLe (u' j) (N' j)) (hl : 0 < l) (w : ℕ → ℝ) :
    ‖∑ j ∈ range K, w j * waveLayer (zonal l ·) (u' j) (fun p => hat (f p)) (midNode Δ j)‖ ≤
      √(2 * l + 1) * (2 * (√(schurBound Δ a) * √B) * geomTail η l) *
        sphereNorm Δ K fun j => w j * N' j := by
  have round (n' : Dir) {v b} (hv : Continuous v) (hb : NormLe 𝕂 v b) :
      IsRound η (√(schurBound Δ a) * √B * b) fun n => spherePair (K := K) Δ v (hat (f (n, n'))) :=
    fun x y e =>
      (h n' x y e).strip_spherePair hΔ (fun _ => ⟨(hf.1.comp (Prod.mk _)).1, hf.integrable _⟩) hv hb
  have hη := geomTail_pos
    (h .up .up ⟨direction 0 0, by simp [norm_direction]⟩ (inner_up_direction 0 0)).width_pos l
  --> hη : 0 < geomTail η l
  have hF := hf.isBdd_hat
  --> hF : IsBdd fun p => hat (f p.1) p.2
  obtain ⟨F, eF⟩ : ∃ F : Space × Space → Space → ℂ, ∀ p, hat (f p) = F p := ⟨_, fun _ => rfl⟩
  simp only [eF] at hF round ⊢
  -- The charge meets only the degree `l` of `f`, so we may project `f` on that.
  --> hF : IsBdd fun p => F p.1 p.2
  --> round : ∀ (n' : Dir) {v : Fin K × Dir → ℂ} {b : ℝ}, Continuous v → NormLe 𝕂 v b → IsRound η (√(schurBound Δ a) * √B * b) fun n => spherePair Δ v (F (n, ↑n'))
  --> ⊢ ‖∑ x ∈ range K, ↑(w x) * waveLayer (fun x => ↑(zonal l x)) (u' x) (fun p => F p) (midNode Δ x)‖ ≤ …
  have hZ :=
    (isBdd_of_continuous fun p : Dir × Dir => (√(2 * l + 1) * zonal l ⟪p.1.1, p.2⟫ : ℝ)).comp
        (fun p : ((Dir × Dir) × Space) × Dir => (p.1.1.1, p.2))
      |>.mul (hF.comp fun p : ((Dir × Dir) × Space) × Dir => ((p.2.1, p.1.1.2.1), p.1.2))
  --> hZ : IsBdd fun x => ↑(√(2 * ↑l + 1) * zonal l ⟪↑(x.1.1.1, x.2).1, ↑(x.1.1.1, x.2).2⟫) * F ((↑x.2, ↑x.1.1.2), x.1.2).1 ((↑x.2, ↑x.1.1.2), x.1.2).2
  refine (congrArg norm
    (sum_congr rfl fun j hj => congrArg _ (integral_congr_ae (.of_forall fun ω => ?_)))).trans_le
    ((norm_sum_waveLayer_le (B := √(2 * l + 1) * (2 * (√(schurBound Δ a) * √B) * geomTail η l))
      (F := fun p q => ∫ n, (√(2 * l + 1) * zonal l ⟪p.1, n⟫ : ℝ) * F (n, p.2) q ∂𝕊) hΔ
      (fun _ _ => isZonalLe (normLe_zonal l)) hu' (isBdd_mean hZ) (by positivity) w 1
      fun m n' v b hv hb => ?_).trans_eq (by simp))
  --> j : ℕ;  hj : j ∈ range K;  ω : Dir
  --> ⊢ (axesMean ω (fun x => ↑(zonal l x)) (u' j) fun x => (fun p => F p) x (midNode Δ j • ↑ω)) = axesMean ω (fun x => ↑(zonal l x)) (u' j) fun x => (fun p q => ∫ (n : Dir), ↑(√(2 * ↑l + 1) * zonal l ⟪p.1, ↑n⟫) * F (↑n, p.2) q ∂𝕊) x (midNode Δ j • ↑ω)
  · have cu := (hu' j (mem_range.1 hj)).1
    --> cu : Continuous (u' j)
    have i := ((isBdd_of_continuous fun p : (Dir × Dir) × Dir =>
      zonal l ⟪ω.1, p.1.1⟫ * u' j ⟪(-ω).1, p.1.2⟫).mul
      (hZ.comp fun p : (Dir × Dir) × Dir => ((p.1, midNode Δ j • ω.1), p.2)))
    simp only [axesMean, ← integral_const_mul]
    --> ⊢ ∫ (p : Dir × Dir), ↑(zonal l ⟪↑ω, ↑p.1⟫) * u' j ⟪↑(-ω), ↑p.2⟫ * F (↑p.1, ↑p.2) (midNode Δ j • ↑ω) ∂𝕊.prod 𝕊 = ∫ (p : Dir × Dir), ∫ (a : Dir), ↑(zonal l ⟪↑ω, ↑p.1⟫) * u' j ⟪↑(-ω), ↑p.2⟫ * (↑(√(2 * ↑l + 1) * zonal l ⟪↑p.1, ↑a⟫) * F (↑a, ↑p.2) (midNode Δ j • ↑ω)) ∂𝕊 ∂𝕊.prod 𝕊
    rw [integral_prod_symm _
        (integrable_axes (u := (zonal l ·)) (by fun_prop) cu (hF.comp (·, midNode Δ j • ω.1))),
      integral_prod_symm _ (integrable_of_isBdd (isBdd_mean i))]
    refine integral_congr_ae (.of_forall fun n' =>
      .trans (integral_congr_ae (.of_forall fun n => ?_)) (integral_integral_swap
        (integrable_of_isBdd (i.comp fun p : Dir × Dir => ((p.2, n'), p.1)))))
    --> n' n : Dir  ⊢ (long)
    simp only [mul_mul_mul_comm _ (u' j _), ← Complex.ofReal_mul, integral_mul_const,
      integral_complex_ofReal, mean_zonal_mul_zonal]
    --> ⊢ ↑(zonal l ⟪↑ω, ↑n⟫) * u' j ⟪↑(-ω), ↑n'⟫ * F (↑n, ↑n') (midNode Δ j • ↑ω) = ↑(zonal l ⟪↑ω, ↑n⟫) * (u' j ⟪↑(-ω), ↑n'⟫ * F (↑n, ↑n') (midNode Δ j • ↑ω))
    ring
  -- Analyticity in the axis makes that projection exponentially small.
  --> m n' : Dir;  v : Fin K × Dir → ℂ;  b : ℝ;  hv : Continuous v
  --> hb : NormLe 𝕂 (fun x => ↑(1 ↑x.1) * v x) b
  --> ⊢ ‖spherePair Δ v fun q => ∫ (n : Dir), ↑(√(2 * ↑l + 1) * zonal l ⟪(↑m, ↑n').1, ↑n⟫) * F (↑n, (↑m, ↑n').2) q ∂𝕊‖ ≤ … * b
  have hw := isBdd_of_continuous fun x : Fin K × Dir => midNode Δ x.1 * v x
  --> hw : IsBdd fun x => ↑(midNode Δ ↑x.1) * v x
  have i := (hw.comp Prod.snd).mul
    (hF.comp (fun p : Space × Fin K × Dir => ((p.1, n'.1), midNode Δ p.2.1 • p.2.2.1))
      (Continuous.measurable (by fun_prop)))
  --> i : IsBdd fun x => ↑(midNode Δ ↑x.2.1) * v x.2 * F ((x.1, ↑n'), midNode Δ ↑x.2.1 • ↑x.2.2).1 ((x.1, ↑n'), midNode Δ ↑x.2.1 • ↑x.2.2).2
  have key := IsHigh.norm_mean_le (t := (zonal l ·))
    ⟨normLe_zonal l, fun k hk => (integral_zonal_mul l k).trans (ite_eq_right hk.ne')⟩
    (by fun_prop) hl (i.1.stronglyMeasurable.integral_prod_right' (ν := 𝕂)).measurable
    (fun n => norm_integral_le_of_norm_le_const (.of_forall fun x => i.2.choose_spec (n, x)))
    (round n' (b := b) hv (by simpa using hb)) m
  --> key : ‖∫ (n : Dir), ↑(zonal l ⟪↑m, ↑n⟫) * ∫ (y : Fin K × Dir), ↑(midNode Δ ↑(↑n, y).2.1) * v (↑n, y).2 * F (((↑n, y).1, ↑n'), midNode Δ ↑(↑n, y).2.1 • ↑(↑n, y).2.2).1 (((↑n, y).1, ↑n'), midNode Δ ↑(↑n, y).2.1 • ↑(↑n, y).2.2).2 ∂𝕂 ∂𝕊‖ ≤ 1 * (2 * (√(schurBound Δ a) * √B * b) * geomTail η l)
  refine (congrArg norm ?_).trans_le
    ((norm_mul_le_of_le (Complex.norm_of_nonneg (sqrt_nonneg (2 * l + 1))).le key).trans_eq
      (by ring))
  --> ⊢ (spherePair Δ v …) = ↑√(2 * ↑l + 1) * ∫ (n : Dir), ↑(zonal l ⟪↑m, ↑n⟫) * ∫ (y : Fin K × Dir), ↑(midNode Δ ↑(↑n, y).2.1) * v (↑n, y).2 * F (((↑n, y).1, ↑n'), midNode Δ ↑(↑n, y).2.1 • ↑(↑n, y).2.2).1 (((↑n, y).1, ↑n'), midNode Δ ↑(↑n, y).2.1 • ↑(↑n, y).2.2).2 ∂𝕂 ∂𝕊
  simp only [spherePair, ← integral_const_mul]
  --> ⊢ ∫ (x : Fin K × Dir), ∫ (a : Dir), ↑(midNode Δ ↑x.1) * v x * (↑(√(2 * ↑l + 1) * zonal l ⟪↑m, ↑a⟫) * F (↑a, ↑n') (midNode Δ ↑x.1 • ↑x.2)) ∂𝕊 ∂𝕂 = ∫ (a : Dir), ∫ (a_1 : Fin K × Dir), ↑√(2 * ↑l + 1) * (↑(zonal l ⟪↑m, ↑a⟫) * (↑(midNode Δ ↑a_1.1) * v a_1 * F (↑a, ↑n') (midNode Δ ↑a_1.1 • ↑a_1.2))) ∂𝕂 ∂𝕊
  rw [integral_integral_swap (integrable_of_isBdd ((hw.comp Prod.fst).mul
    (hZ.comp (fun p : (Fin K × Dir) × Dir => (((m, n'), midNode Δ p.1.1 • p.1.2.1), p.2))
      (Continuous.measurable (by fun_prop)))))]
  --> ⊢ ∫ (y : Dir), ∫ (x : Fin K × Dir), ↑(midNode Δ ↑x.1) * v x * (↑(√(2 * ↑l + 1) * zonal l ⟪↑m, ↑y⟫) * F (↑y, ↑n') (midNode Δ ↑x.1 • ↑x.2)) ∂𝕂 ∂𝕊 = …
  exact integral_congr_ae
    (.of_forall fun n => integral_congr_ae (.of_forall fun x => by push_cast; /-> n : Dir;  x : Fin K × Dir  ⊢ ↑(midNode Δ ↑x.1) * v x * (↑√(2 * ↑l + 1) * ↑(zonal l ⟪↑m, ↑n⟫) * F (↑n, ↑n') (midNode Δ ↑x.1 • ↑x.2)) = ↑√(2 * ↑l + 1) * (↑(zonal l ⟪↑m, ↑n⟫) * (↑(midNode Δ ↑x.1) * v x * F (↑n, ↑n') (midNode Δ ↑x.1 • ↑x.2))) -/ ring))

end Jellium.TwoSided

end Jellium.Upper.TwoSided.Restriction

section Jellium.Upper.TwoSided.Truncation

/-!
# One pair of shells is a finite sum

We fade out the high wave numbers, replace each charge by its tabulated series and then by the low
degrees of that, and compute the transform of the correlation from concentric spheres.

The result is `norm_coupling_sub_blocks`, whose errors `Windows.py` computes.
-/

open MeasureTheory Real Finset Jellium.Kick Jellium.Math Jellium.Dipoles
open Complex (I)
open scoped Shortcuts RealInnerProductSpace

namespace Jellium.TwoSided

/-- The partial waves `a j` of `ρ`, at the first `K` nodes and below the degree `M`. The higher
degrees have norm `T j`, the error is `ε`, and `N` bounds both the charge and its series. -/
structure HasWaveTable (ρ : Charge) (Δ : ℝ) (K M : ℕ) (a : ℕ → ℕ → ℝ) (T N ε : ℕ → ℝ) : Prop where
  sizes : ρ.Sizes Δ K N
  waves : ∀ j < K, HasWaves (ρ.profile (midNode Δ j)) M (a j ·) (T j) (ε j)
  sums : ∀ L ≤ M, ∀ j < K, NormLe heightMeasure (zonalSum L (a j ·)) (N j)

/-- The cost of leaving out the degrees from `L` to `M`, if degree `l` has the size `N l`. -/
noncomputable def degreesError (Δ η B : ℝ) (K L M : ℕ) (N : ℕ → ℕ → ℝ) : ℝ :=
  ∑ l ∈ range (M - L),
    √(2 * (L + l : ℕ) + 1) * (2 * B * geomTail η (L + l)) * sphereNorm Δ K (N (L + l))

variable {ρ ρ' : Charge} {f F F' : Space × Space → Space → ℂ} {κ C C' Δ Y B R η s c k S σ : ℝ}
  {K L M n : ℕ} {N N' : ℕ → ℝ} {b : ℝ → ℝ}

theorem norm_waveLayer_sub_le {u u' v v' : ℝ → ℂ} (hu : Continuous u) (hu' : Continuous u')
    (hv : Continuous v) (hv' : Continuous v') (hF : IsBdd ↿F) (hF' : IsBdd ↿F')
    (h : ∀ ω : Dir, ‖axesMean ω u u' (F · (k • ω)) - axesMean ω v v' (F' · (k • ω))‖ ≤ B) :
    ‖waveLayer u u' F k - waveLayer v v' F' k‖ ≤ B := by
  rw [waveLayer, waveLayer,
    ← integral_sub (integrable_axesMean hu hu' hF k) (integrable_axesMean hv hv' hF' k)]
  --> ⊢ ‖∫ (a : Dir), (axesMean a u u' fun x => F x (k • ↑a)) - axesMean a v v' fun x => F' x (k • ↑a) ∂𝕊‖ ≤ B
  exact norm_mean_le h

theorem waveLayer_zonalSum {u' : ℝ → ℂ} (hu' : Continuous u') (hF : IsBdd ↿F) (a : ℕ → ℂ) :
    waveLayer (zonalSum L a) u' F k = ∑ l ∈ range L, a l * waveLayer (zonal l ·) u' F k := by
  have c (l) : Continuous fun c => (zonal l c : ℂ) := by fun_prop
  simp only [waveLayer, ← integral_const_mul,
    ← integral_finsetSum _ fun l _ => (integrable_axesMean (c l) hu' hF k).const_mul (a l)]
  --> ⊢ ∫ (ω : Dir), axesMean ω (zonalSum L a) u' fun x => F x (k • ↑ω) ∂𝕊 = ∫ (a_1 : Dir), ∑ i ∈ range L, a i * axesMean a_1 (fun c => ↑(zonal i c)) u' fun x => F x (k • ↑a_1) ∂𝕊
  refine integral_congr_ae (.of_forall fun ω => ?_)
  --> ω : Dir  ⊢ (fun ω => …) ω = (fun a_1 => …) ω
  simp only [axesMean, zonalSum, sum_mul, mul_assoc (a _), ← integral_const_mul]
  --> ⊢ ∫ (p : Dir × Dir), ∑ x ∈ range L, a x * (↑(zonal x ⟪↑ω, ↑p.1⟫) * u' ⟪↑(-ω), ↑p.2⟫ * F (↑p.1, ↑p.2) (k • ↑ω)) ∂𝕊.prod 𝕊 = ∑ i ∈ range L, ∫ (a_1 : Dir × Dir), a i * (↑(zonal i ⟪↑ω, ↑a_1.1⟫) * u' ⟪↑(-ω), ↑a_1.2⟫ * F (↑a_1.1, ↑a_1.2) (k • ↑ω)) ∂𝕊.prod 𝕊
  exact integral_finsetSum _ fun l _ =>
    (integrable_axes (c l) hu' (hF.comp (·, k • ω.1))).const_mul _

theorem waveLayer_swap (u : ℝ → ℂ) (a : ℕ → ℝ) :
    waveLayer (zonalSum L fun l => ((-1) ^ l * a l : ℝ)) (u <| -·) (F ·.swap) k =
      waveLayer u (zonalSum L (a ·)) F k :=
  integral_congr_ae (.of_forall fun ω =>
    (integral_prod_swap _).symm.trans (integral_congr_ae (.of_forall fun p => by
      --> ⊢ (fun z => zonalSum L (fun l => ↑((-1) ^ l * a l)) ⟪↑ω, ↑z.swap.1⟫ * (fun x => u (-x)) ⟪↑(-ω), ↑z.swap.2⟫ * (fun x => (fun x => F x.swap) x (k • ↑ω)) (↑z.swap.1, ↑z.swap.2)) p = (fun p => u ⟪↑ω, ↑p.1⟫ * zonalSum L (fun x => ↑(a x)) ⟪↑(-ω), ↑p.2⟫ * (fun x => F x (k • ↑ω)) (↑p.1, ↑p.2)) p
      simp [zonalSum, zonal_neg, mul_comm, mul_left_comm, mul_assoc])))

/-- High partial waves of a charge meet only those of the correlation, which are exponentially
small. -/
theorem norm_degrees_le {u' : ℕ → ℝ → ℂ} (hΔ : 0 < Δ) (hf : IsFamily f)
    (h : ∀ n' : Dir, Turns η s R fun n => f (n, n')) (hu' : ∀ j < K, IsZonalLe (u' j) (N' j))
    (hL : 0 < L ∧ L ≤ M) (χ : ℕ → ℝ) (a : ℕ → ℕ → ℝ) :
    let E (L j) := waveLayer (zonalSum L (a j ·)) (u' j) (fun p => hat (f p)) (midNode Δ j)
    ‖∑ j ∈ range K, χ j * (E M j - E L j)‖ ≤
      degreesError Δ η (√(schurBound Δ s) * √R) K L M fun l j => χ j * a j l * N' j := by
  obtain ⟨M, rfl⟩ := exists_add_of_le hL.2
  --> hL : 0 < L ∧ L ≤ L + M
  --> ⊢ let E := …; ‖∑ j ∈ range K, ↑(χ j) * (E (L + M) j - E L j)‖ ≤ degreesError Δ η (√(schurBound Δ s) * √R) K L (L + M) fun l j => χ j * a j l * N' j
  refine (congrArg norm ?_).trans_le (norm_sum_le_of_le _ fun l _ =>
    norm_sum_zonal_le hΔ hf h hu' (Nat.lt_add_right l hL.1) _)
  --> ⊢ ∑ j ∈ range K, ↑(χ j) * ((fun L j => …) (L + M) j - (fun L j => waveLayer (zonalSum L fun x => ↑(a j x)) (u' j) (fun p => hat (f p)) (midNode Δ j)) L j) = ∑ b ∈ range (L + M - L), ∑ j ∈ range K, ↑(χ j * a j (L + b)) * waveLayer (fun x => ↑(zonal (L + b) x)) (u' j) (fun p => hat (f p)) (midNode Δ j)
  refine .trans (sum_congr rfl fun j hj => ?_) sum_comm
  --> j : ℕ;  hj : j ∈ range K
  --> ⊢ … = ∑ y ∈ range (L + M - L), ↑(χ j * a j (L + y)) * waveLayer (fun x => ↑(zonal (L + y) x)) (u' j) (fun p => hat (f p)) (midNode Δ j)
  simp only [waveLayer_zonalSum (F := fun p => hat (f p)) (hu' j (mem_range.1 hj)).1 hf.isBdd_hat,
    sum_range_add, add_sub_cancel_left, Nat.add_sub_cancel_left, mul_sum, Complex.ofReal_mul,
    mul_assoc]

/-- For a complex radius, a wave grows in only a few directions. -/
theorem strip_mean_fourierWave_mul {g : Space → ℂ} (h : Tube Y (b ‖·‖) g) (hb : Continuous b)
    (hk : 0 < k) (ω : Dir) :
    Strip Y (fun z => 1 / tubeGain (Y * k) * b |z.re|)
      fun t => ∫ n, fourierWave (k • ω) (t • n) * g (t • n) ∂𝕊 := by
  obtain ⟨hY, hm⟩ := And.intro h.pos h.1
  --> hY : 0 < Y;  hm : Measurable g
  have wave (n : Dir) :
      Strip Y (fun z => exp (z.im * k * ⟪ω.1, n⟫)) fun t => fourierWave (k • ω) (t • n) :=
    .of_entire (g := fun z => .exp (-(z * k * ⟪ω.1, n⟫) * I)) hY (by fun_prop)
      (fun t => by simp [fourierWave, real_inner_smul_left, real_inner_smul_right, mul_assoc])
      (by simp [Complex.norm_exp])
  refine .integral hY (fun n => (wave n).mul (h.ray n)) (fun _ => by fun_prop) fun z hz =>
    ⟨_, integrable_of_continuous _ ?_, .of_forall fun _ => le_rfl, ?_⟩
  --> z : ℂ;  hz : |z.im| < Y  ⊢ Continuous fun x => rexp (z.im * k * ⟪↑ω, ↑x⟫) * b ‖z.re • ↑x‖
  · fun_prop
  --> z : ℂ;  hz : |z.im| < Y
  --> ⊢ ∫ (x : Dir), rexp (z.im * k * ⟪↑ω, ↑x⟫) * b ‖z.re • ↑x‖ ∂𝕊 ≤ 1 / tubeGain (Y * k) * b |z.re|
  have b₀ := (norm_nonneg _).trans (h.norm_le (z.re • ω))
  --> b₀ : 0 ≤ b ‖z.re • ↑ω‖
  simp only [Dir.norm_smul, integral_mul_const] at b₀ ⊢
  --> b₀ : 0 ≤ b |z.re|
  --> ⊢ (∫ (a : Dir), rexp (z.im * k * ⟪↑ω, ↑a⟫) ∂𝕊) * b |z.re| ≤ 1 / tubeGain (Y * k) * b |z.re|
  grw [mean_exp_inner_le ω (b := Y * k) (by grw [abs_mul, abs_mul, hz.le, abs_of_pos hY]),
    mean_exp_inner ω (by positivity), one_div]

/-- **The energy of a pair of shells is a sum over `n` distances**, for any cutoff `χ`, if their
correlation `f` has been confined by a window. The wave numbers have the step `Δ`, and the distances
the step `c`. The charges extend to a tube of width `κ`, and `f` to one of width `Y`, and to complex
angles up to `η` and `η'`. -/
theorem norm_coupling_sub_blocks {L' : ℕ} {a a' : ℕ → ℕ → ℝ} {T T' ε ε' : ℕ → ℝ} {β : Space → ℝ}
    {η' R' B' g G : ℝ} (h : IsCharge κ C ρ)
    (h' : IsCharge κ C' ρ') (hV : HasWaveTable ρ Δ K M a T N ε)
    (hV' : HasWaveTable ρ' Δ K M a' T' N' ε') (hL : 0 < L ∧ L ≤ M) (hL' : 0 < L' ∧ L' ≤ M)
    (hΔ : 0 < Δ) (hf : IsFamily f) (tube : ∀ n n' : Dir, Tube Y (b ‖·‖) (f (n, n')))
    (hb : Continuous b) (mass : ShellsLe Y b B) (hβ : ∀ x, b ‖x‖ ≤ β x) (moments : Moments κ β B')
    (hG : ∀ n n' ω : Dir, Damped Y g G fun t r => f (n, n') (r + t • ω))
    (hR : ∀ n' : Dir, Turns η s R fun n => f (n, n'))
    (hR' : ∀ n : Dir, Turns η' s R' fun n' => f (n, n')) (hc : 0 < c) (hn : 0 < n)
    (hσ : 2 / (c * n) < σ) (χ : ℕ → ℝ)
    (hS : ∀ (m m' : Dir) r, c * n ≤ ‖r‖ → ‖f (m, m') r‖ ≤ S * exp (-(σ * (‖r‖ - c * n)))) :
    let rule := C * C' * (B' * (2 / Y)) * geomTail (2 * π * κ / Δ) 1 +
      Δ * (N' K * (N K * B) * geomTail (Y * Δ) K)
    let faded := √(schurBound Δ g) * √G *
      sphereNorm Δ K fun j => √(tubeGain (2 * Y * midNode Δ j)) * (1 - χ j) * (N j * N' j)
    let first := degreesError Δ η (√(schurBound Δ s) * √R) K L M fun l j => χ j * a j l * N' j
    let second := degreesError Δ η' (√(schurBound Δ s) * √R') K L' M fun l j => χ j * a' j l * N j
    let table (j) := (ε j * N' j + ε' j * N j) * B * exp (-(Y * midNode Δ j)) +
      T j * N' j * (2 * (√(gaussianMass s) * √R) * geomTail η M) +
      T' j * N j * (2 * (√(gaussianMass s) * √R') * geomTail η' M)
    let shells (j) := 2 * (1 / tubeGain (Y * midNode Δ j) * B) * geomTail (2 * π * Y / c) 1 +
      4 * π * c * (c * n) ^ 2 * S * geomTail ((σ - 2 / (c * n)) * c) 0
    ‖coupling ρ ρ' f - ∑ i ∈ range n, (4 * π * c * midNode c i ^ 2 : ℝ) *
        blockMean (tableEnergy Δ K (2 / π * Δ * χ ·) (fun j => zonalSum L (a j ·))
          fun j => zonalSum L' (a' j ·)) f (midNode c i)‖ ≤
      2 / π * rule + 2 / π * Δ *
        (faded + first + second + ∑ j ∈ range K, |χ j| * (table j + N' j * (N j * shells j))) := by
  intro rule faded first second table shells
  --> rule faded first second : ℝ;  table shells : ℕ → ℝ
  --> ⊢ ‖coupling ρ ρ' f - ∑ i ∈ range n, ↑(4 * π * c * midNode c i ^ 2) * blockMean (tableEnergy Δ K (fun x => 2 / π * Δ * χ x) (fun j => zonalSum L fun x => ↑(a j x)) fun j => zonalSum L' fun x => ↑(a' j x)) f (midNode c i)‖ ≤ 2 / π * rule + 2 / π * Δ * (faded + first + second + ∑ j ∈ range K, |χ j| * (table j + N' j * (N j * shells j)))
  have hY := (tube .up .up).pos
  --> hY : 0 < Y
  have hB (n n') := (tube n n').norm_hat_le (mass.integral_le hb fun r hr => by
    --> hn : 0 < n✝;  hσ : 2 / (c * ↑n✝) < σ
    --> hS : ∀ (m m' : Dir) (r : Space), c * ↑n✝ ≤ ‖r‖ → ‖f (↑m, ↑m') r‖ ≤ S * rexp (-(σ * (‖r‖ - c * ↑n✝)))
    --> n n' : Dir;  r : ℝ;  hr : r > 0  ⊢ 0 ≤ b r
    simpa [Dir.norm_smul, abs_of_pos hr] using (norm_nonneg _).trans ((tube n n').norm_le (r • n)))
  -- After the midpoint rule in the wave number, the energy is a sum over spheres.
  --> hB : ∀ (n n' : Dir) (q : Space), ‖hat (f (↑n, ↑n')) q‖ ≤ B * rexp (-(Y * ‖q‖))
  refine (norm_sub_le_norm_sub_add_norm_sub _ _ _).trans (add_le_add
    (norm_coupling_sub_layers h h' hV.sizes hV'.sizes hΔ hf (tube · · |>.mono hβ) moments hB) ?_)
  --> ⊢ ‖↑(2 / π * Δ) * ∑ j ∈ range K, waveLayer (ρ.profile (midNode Δ j)) (ρ'.profile (midNode Δ j)) (fun p => hat (f p)) (midNode Δ j) - …‖ ≤ …
  have cz := @continuous_zonalSum
  --> cz : ∀ {L : ℕ} {a : ℕ → ℂ}, Continuous (zonalSum L a)
  rw [sum_blockMean (fun _ => cz) (fun _ => cz) hf]
  --> ⊢ ‖… - ∑ j ∈ range K, ↑(2 / π * Δ * χ j) * waveLayer (zonalSum L fun x => ↑(a j x)) (zonalSum L' fun x => ↑(a' j x)) (fun p q => sphereRule c n fun r => fourierWave q r * f p r) (midNode Δ j)‖ ≤ …
  simp only [Complex.ofReal_mul _ (χ _), mul_assoc _ (χ _ : ℂ)]
  --> ⊢ ‖… - ∑ x ∈ range K, ↑(2 / π * Δ) * (↑(χ x) * waveLayer (zonalSum L fun x_1 => ↑(a x x_1)) (zonalSum L' fun x_1 => ↑(a' x x_1)) … (midNode Δ x))‖ ≤ …
  rw [← mul_sum, ← mul_sub, ← sum_sub_distrib]
  --> ⊢ ‖↑(2 / π * Δ) * ∑ x ∈ range K, (waveLayer (ρ.profile (midNode Δ x)) (ρ'.profile (midNode Δ x)) (fun p => hat (f p)) (midNode Δ x) - ↑(χ x) * …)‖ ≤ …
  refine norm_mul_le_of_le (Complex.norm_of_nonneg (by positivity)).le ?_
  --> ⊢ ‖…‖ ≤ faded + first + second + …
  let F (p) := hat (f p)
  let F' (p q) := sphereRule c n fun r => fourierWave q r * f p r
  have hF : IsBdd ↿F := hf.isBdd_hat
  have hF' : IsBdd ↿F' := show IsBdd fun p : _ × _ => F' p.1 p.2 from
    IsBdd.finset_sum fun _ _ => .mul (.const _) (hf.isBdd_sphere _)
  have size {ρ : Charge} {N} (h : ρ.Sizes Δ K N) {j} (hj : j < K) :
      NormLe heightMeasure (ρ.profile (midNode Δ j)) (N j) := by
    simpa only [min_eq_left hj.le] using h j
  obtain ⟨cu, cu'⟩ := And.intro h.continuous_profile h'.continuous_profile
  -- We fade out the high wave numbers, and drop the high degrees of each charge.
  --> cu : ∀ (k : ℝ), Continuous (ρ.profile k);  cu' : ∀ (k : ℝ), Continuous (ρ'.profile k)
  have b₀ : _ ≤ faded := norm_sum_waveLayer_le (F := F) hΔ
    (fun _ hj => isZonalLe (size hV.1 hj) (cu _)) (fun _ hj => isZonalLe (size hV'.1 hj) (cu' _))
    hf.dirs.isBdd_hat (by positivity) (1 - χ ·) (fun j => √(tubeGain (2 * Y * midNode Δ j)))
    fun n n' _ _ => norm_spherePair_le (hG n n') hΔ (tube n n').1 (hf.integrable _)
  --> b₀ : ‖∑ j ∈ range K, ↑(1 - χ j) * waveLayer (ρ.profile (midNode Δ j)) (ρ'.profile (midNode Δ j)) F (midNode Δ j)‖ ≤ faded
  have b₁ := norm_degrees_le hΔ hf hR (fun j hj => isZonalLe (hV'.sums M le_rfl j hj)) hL χ a
  --> b₁ : have E := fun L j => waveLayer (zonalSum L fun x => ↑(a j x)) (zonalSum M fun x => ↑(a' j x)) (fun p => hat (f p)) (midNode Δ j); ‖∑ j ∈ range K, ↑(χ j) * (E M j - E L j)‖ ≤ degreesError Δ η (√(schurBound Δ s) * √R) K L M fun l j => χ j * a j l * N' j
  have b₂ := (norm_degrees_le (K := K) (N' := N) (u' := fun j c => zonalSum L (a j ·) (-c)) hΔ
    (hf.comp Prod.swap) hR'
    (fun j hj => ⟨by fun_prop, fun ω => by simpa using (isZonalLe (hV.sums L hL.2 j hj)).2 (-ω)⟩)
    hL' χ fun j l => (-1) ^ l * a' j l).trans_eq (c := second)
    (by simp only [second, degreesError, sphereNorm, div_pow, mul_pow, pow_right_comm _ _ 2,
      neg_one_sq, one_pow, one_mul])
  -- The tables of the charges have errors.
  --> b₂ : ‖∑ j ∈ range K, ↑(χ j) * ((fun L_1 j => waveLayer (zonalSum L_1 fun x => ↑((-1) ^ x * a' j x)) (fun c => zonalSum L (fun x => ↑(a j x)) (-c)) (fun p => hat (f p.swap)) (midNode Δ j)) M j - (fun L_1 j => waveLayer (zonalSum L_1 fun x => ↑((-1) ^ x * a' j x)) (fun c => zonalSum L (fun x => ↑(a j x)) (-c)) (fun p => hat (f p.swap)) (midNode Δ j)) L' j)‖ ≤ second
  have b₃ (j) (hj : j < K) := norm_waveLayer_sub_le (B := table j) (k := midNode Δ j)
    (cu (midNode Δ j)) (cu' (midNode Δ j)) (@cz M (a j ·)) (@cz M (a' j ·)) hF hF fun ω => by
      --> j : ℕ;  hj : j < K;  ω : Dir
      --> ⊢ ‖(axesMean ω (ρ.profile (midNode Δ j)) (ρ'.profile (midNode Δ j)) fun x => F x (midNode Δ j • ↑ω)) - axesMean ω (zonalSum M fun x => ↑(a j x)) (zonalSum M fun x => ↑(a' j x)) fun x => F x (midNode Δ j • ↑ω)‖ ≤ table j
      have mf (p) : Measurable (f p) := (hf.1.comp (Prod.mk p)).1
      have bd : IsBdd (F · (midNode Δ j • ω)) := hF.comp (·, midNode Δ j • ω.1)
      have left := norm_axesMean_sub_le (ω := ω) (cu _) (cu' _) bd (hV.waves j hj) (by omega)
        (size hV'.1 hj) (hB · · _) fun n' => (hR n').isRound (fun _ => mf _) _
      --> left : ‖(axesMean ω (ρ.profile (midNode Δ j)) (ρ'.profile (midNode Δ j)) fun x => F x (midNode Δ j • ↑ω)) - axesMean ω (zonalSum M fun x => ↑(a j x)) (ρ'.profile (midNode Δ j)) fun x => F x (midNode Δ j • ↑ω)‖ ≤ N' j * (ε j * (B * rexp (-(Y * ‖midNode Δ j • ↑ω‖)))) + N' j * (T j * (2 * (√(gaussianMass s) * √R) * geomTail η M))
      have right := norm_axesMean_sub_le (ω := -ω) (cu' _) cz (bd.comp Prod.swap)
        (hV'.waves j hj) (by omega) (hV.sums M le_rfl j hj) (fun n' n => hB n n' _)
        fun n => (hR' n).isRound (fun _ => mf _) _
      --> right : ‖(axesMean (-ω) (ρ'.profile (midNode Δ j)) (zonalSum M fun x => ↑(a j x)) fun y => F y.swap (midNode Δ j • ↑ω)) - axesMean (-ω) (zonalSum M fun x => ↑(a' j x)) (zonalSum M fun x => ↑(a j x)) fun y => F y.swap (midNode Δ j • ↑ω)‖ ≤ N j * (ε' j * (B * rexp (-(Y * ‖midNode Δ j • ↑ω‖)))) + N j * (T' j * (2 * (√(gaussianMass s) * √R') * geomTail η' M))
      simp only [axesMean_swap (F := (F · (midNode Δ j • ω))), Dir.norm_smul,
        abs_of_pos (midNode_pos hΔ j)] at left right
      --> left : … ≤ N' j * (ε j * (B * rexp (-(Y * midNode Δ j)))) + …
      --> right : ‖(axesMean ω (zonalSum M fun x => ↑(a j x)) (ρ'.profile (midNode Δ j)) fun x => F x (midNode Δ j • ↑ω)) - axesMean ω (zonalSum M fun x => ↑(a j x)) (zonalSum M fun x => ↑(a' j x)) fun x => F x (midNode Δ j • ↑ω)‖ ≤ N j * (ε' j * (B * rexp (-(Y * midNode Δ j)))) + …
      exact (norm_sub_le_norm_sub_add_norm_sub ..).trans
        ((add_le_add left right).trans_eq (by ring))
  -- Last comes the midpoint rule in the distance.
  --> b₃ : ∀ j < K, ‖waveLayer (ρ.profile (midNode Δ j)) (ρ'.profile (midNode Δ j)) F (midNode Δ j) - waveLayer (zonalSum M fun x => ↑(a j x)) (zonalSum M fun x => ↑(a' j x)) F (midNode Δ j)‖ ≤ table j
  have b₄ (j) (hj : j < K) :=
    norm_waveLayer_sub_le (k := midNode Δ j) (B := N' j * (N j * shells j)) (@cz L (a j ·))
      (@cz L' (a' j ·)) (@cz L (a j ·)) (@cz L' (a' j ·)) hF hF' fun ω => by
        --> j : ℕ;  hj : j < K;  ω : Dir
        --> ⊢ ‖(axesMean ω (zonalSum L fun x => ↑(a j x)) (zonalSum L' fun x => ↑(a' j x)) fun x => F x (midNode Δ j • ↑ω)) - axesMean ω (zonalSum L fun x => ↑(a j x)) (zonalSum L' fun x => ↑(a' j x)) fun x => F' x (midNode Δ j • ↑ω)‖ ≤ N' j * (N j * shells j)
        have bd {F : Space × Space → Space → ℂ} (hF : IsBdd ↿F) : IsBdd (F · (midNode Δ j • ω)) :=
          hF.comp (·, midNode Δ j • ω.1)
        have hk := midNode_pos hΔ j
        --> hk : 0 < midNode Δ j
        simpa only [axesMean, mul_sub,
            integral_sub (integrable_axes cz cz (bd hF)) (integrable_axes cz cz (bd hF'))] using
          norm_axesMean_le (ω := ω) (B := shells j) cz cz
            ((bd hF).sub (bd hF')) (hV.sums L hL.2 j hj) (hV'.sums L' hL'.2 j hj) fun m m' =>
              (strip_mean_fourierWave_mul (tube m m') hb hk ω).norm_integral_sub_sphereRule
                (f := fun r => fourierWave _ r * f _ r) (by unfold tubeGain; positivity) mass
                (integrable_fourierWave_mul (hf.integrable _)) hc hn hσ (by simpa using hS m m')
  --> b₄ : ∀ j < K, ‖waveLayer (zonalSum L fun x => ↑(a j x)) (zonalSum L' fun x => ↑(a' j x)) F (midNode Δ j) - waveLayer (zonalSum L fun x => ↑(a j x)) (zonalSum L' fun x => ↑(a' j x)) F' (midNode Δ j)‖ ≤ N' j * (N j * shells j)
  refine (congrArg norm ?_).trans_le
    (norm_add_le_of_le (norm_add_le_of_le (norm_add_le_of_le b₀ b₁) b₂)
      (norm_sum_le_of_le _ (f := fun j => (χ j : ℂ) * _) fun j hj =>
        norm_mul_le_of_le (Complex.norm_real _).le
          (norm_add_le_of_le (b₃ j (mem_range.1 hj)) (b₄ j (mem_range.1 hj)))))
  simp only [← sum_add_distrib, waveLayer_swap (F := fun p => hat (f p)) (zonalSum _ _), F, F',
    Complex.ofReal_sub, Complex.ofReal_one]
  exact sum_congr rfl fun j _ => by ring

end Jellium.TwoSided

end Jellium.Upper.TwoSided.Truncation

section Jellium.Upper.TwoSided.Zones

/-!
# Near and far zones

Blurring two charges by a Gaussian changes their Coulomb energy only at short distances
(`IsCharge.reach_sub_blur`), as in Ewald's method. So far away we may use the blurred charges, which
need few wave numbers and degrees. Nearby, a coarser rule for the wave number is enough.
-/

open MeasureTheory Real Metric Jellium.Kick Jellium.Math Jellium.Dipoles
open scoped Shortcuts

namespace Jellium.TwoSided

variable {ρ ρ' : Charge} {κ C C' β X ε Δ : ℝ}

/-- The charge, convolved with a Gaussian of variance `2 β`. -/
noncomputable def _root_.Jellium.Dipoles.Charge.blur (β : ℝ) (ρ : Charge) : Charge :=
  fun n q => gaussian β q * ρ n q

/-- Blurring raises the bound in the tube by that of the Gaussian. -/
theorem _root_.Jellium.Dipoles.IsCharge.blur (h : IsCharge κ C ρ) (hβ : 0 ≤ β) :
    IsCharge κ (exp (β * κ ^ 2) * C) (ρ.blur β) :=
  ⟨.mul (by fun_prop) h.1, fun n => ((tube_gaussian h.pos hβ).mono fun x =>
      mul_le_of_le_one_right (exp_pos _).le (gaussian_le_one hβ x)).mul (h.2 n),
    fun U n q => by simp only [Charge.blur, h.3, gaussian, U.norm_map]⟩

/-- The tables of the blurred charge on every `2 s + 1`th node, which is again a midpoint rule. -/
theorem HasWaveTable.blur {K K' M s : ℕ} {a : ℕ → ℕ → ℝ} {T N ε : ℕ → ℝ}
    (h : HasWaveTable ρ Δ K M a T N ε) (hβ : 0 ≤ β) (hK : (2 * s + 1) * K' = K) :
    let g (j) := exp (-β * midNode ((2 * s + 1 : ℕ) * Δ) j ^ 2)
    let i (j) := min ((2 * s + 1) * j + s) K
    HasWaveTable (ρ.blur β) ((2 * s + 1 : ℕ) * Δ) K' M (fun j l => g j * a (i j) l)
      (fun j => g j * T (i j)) (fun j => g j * N (i j)) fun j => g j * ε (i j) := by
  intro g i
  --> g : ℕ → ℝ;  i : ℕ → ℕ
  --> ⊢ HasWaveTable (Charge.blur β ρ) (↑(2 * s + 1) * Δ) K' M (fun j l => g j * a (i j) l) (fun j => g j * T (i j)) (fun j => g j * N (i j)) fun j => g j * ε (i j)
  have profile (j) : (ρ.blur β).profile (midNode ((2 * s + 1 : ℕ) * Δ) j) =
      fun c => g j * ρ.profile (midNode Δ ((2 * s + 1) * j + s)) c := by
    rw [show midNode Δ _ = midNode ((2 * s + 1 : ℕ) * Δ) j by push_cast [midNode]; /-> ⊢ Δ * (1 / 2 + ((2 * ↑s + 1) * ↑j + ↑s)) = (2 * ↑s + 1) * Δ * (1 / 2 + ↑j) -/ ring]
    --> ⊢ … = fun c => ↑(g j) * ρ.profile (midNode (↑(2 * s + 1) * Δ) j) c
    ext
    --> ⊢ (Charge.blur β ρ).profile (midNode (↑(2 * s + 1) * Δ) j) x✝ = ↑(g j) * ρ.profile (midNode (↑(2 * s + 1) * Δ) j) x✝
    simp only [Charge.profile, Charge.blur, gaussian, Dir.norm_smul, sq_abs, g]
  have norm (j) : ‖(g j : ℂ)‖ ≤ g j := (Complex.norm_of_nonneg (exp_pos _).le).le
  have lt {j} (hj : j < K') : (2 * s + 1) * j + s < K := by nlinarith
  refine ⟨fun j => ?_, fun j hj => ?_, fun L hL j hj => ?_⟩
  --> j : ℕ
  --> ⊢ NormLe heightMeasure ((Charge.blur β ρ).profile (midNode (↑(2 * s + 1) * Δ) j)) (g (min j K') * N (i (min j K')))
  · have same : i (min j K') = i j := by
      obtain hj | hj := le_total j K'
      --> hj : j ≤ K'
      · rw [min_eq_left hj]
      --> hj : K' ≤ j
      · simp only [i, min_eq_right hj]
        --> ⊢ min ((2 * s + 1) * K' + s) K = min ((2 * s + 1) * j + s) K
        rw [min_eq_right (by omega), min_eq_right (by nlinarith)]
    simp only [profile, same]
    --> ⊢ NormLe heightMeasure (fun c => ↑(g j) * ρ.profile (midNode Δ ((2 * s + 1) * j + s)) c) (g (min j K') * N (i j))
    refine (h.sizes _).const_mul ((norm j).trans ?_)
    --> ⊢ g j ≤ g (min j K')
    simp only [g, midNode, mul_pow, neg_mul]
    --> ⊢ rexp (-(β * (↑(2 * s + 1) ^ 2 * Δ ^ 2 * (1 / 2 + ↑j) ^ 2))) ≤ rexp (-(β * (↑(2 * s + 1) ^ 2 * Δ ^ 2 * (1 / 2 + ↑(min j K')) ^ 2)))
    gcongr
    --> ⊢ min j K' ≤ j
    exact min_le_left ..
  --> j : ℕ;  hj : j < K'
  --> ⊢ HasWaves ((Charge.blur β ρ).profile (midNode (↑(2 * s + 1) * Δ) j)) M (fun x => ↑(g j * a (i j) x)) (g j * T (i j)) (g j * ε (i j))
  all_goals simp only [i, min_eq_left (lt hj).le, Complex.ofReal_mul]
  --> ⊢ HasWaves … M (fun x => ↑(g j) * ↑(a ((2 * s + 1) * j + s) x)) (g j * T ((2 * s + 1) * j + s)) (g j * ε ((2 * s + 1) * j + s))
  · exact profile j ▸ (h.waves _ (lt hj)).const_mul (norm j)
  --> L : ℕ;  hL : L ≤ M
  --> ⊢ NormLe heightMeasure (zonalSum L fun x => ↑(g j) * ↑(a ((2 * s + 1) * j + s) x)) (g j * N ((2 * s + 1) * j + s))
  · exact ((h.sums L hL _ (lt hj)).const_mul (norm j)).congr fun _ => by
      --> ⊢ ↑(g j) * zonalSum L (fun x => ↑(a ((2 * s + 1) * j + s) x)) x✝ = zonalSum L (fun x => …) x✝
      simp only [zonalSum, Finset.mul_sum, mul_assoc]

/-- A charge that is analytic in a tube is exponentially small far away, once it is blurred. -/
theorem norm_integral_gaussian_mul_le {c f : Space → ℂ} {X : ℕ} (hc : Tube κ (fun _ => C) c)
    (hβ : 0 < β) (hi : Integrable f) (hf : NormLe volume f ε) (h₀ : ∀ r, ‖r‖ < X → f r = 0) :
    ‖∫ q, gaussian β q * c q * hat f q‖ ≤ (if X = 0 then 1 else √(tubeGain (2 * κ * X))) *
      (√((2 * π) ^ 3) * (exp (β * κ ^ 2) * C * √(gaussianMass (β + β)))) * ε := by
  have hC := (norm_nonneg _).trans (hc.norm_le 0)
  --> hC : 0 ≤ C
  have tube := (tube_gaussian hc.pos hβ.le).mul hc
  --> tube : Tube κ (fun x => rexp (β * κ ^ 2) * gaussian β x * C) fun x => ↑(gaussian β x) * c x
  have i := (isSchwartz_gaussian hβ).integrable.mul_bdd hc.1.aestronglyMeasurable
    (.of_forall hc.norm_le)
  --> i : Integrable (fun x => ↑(gaussian β x) * c x) volume
  have strip (ω : Dir) : StripL2 κ (fun _ => exp (β * κ ^ 2) * C * √(gaussianMass (β + β)))
      fun t x => gaussian β (x + t • ω) * c (x + t • ω) :=
    ⟨fun _ => tube.1.comp (by fun_prop), _, (tube.2 · ω), fun z _ =>
      (((normLe_gaussian hβ).comp (measurePreserving_add_right volume (z.re • ω.1))).const_mul
        (Complex.norm_of_nonneg (by positivity)).le).congr fun _ => by push_cast; /-> ω : Dir;  z : ℂ;  x✝¹ : |z.im| < κ;  x✝ : Space  ⊢ Complex.exp (↑β * ↑κ ^ 2) * ↑C * ↑(gaussian β (x✝ + z.re • ↑ω)) = Complex.exp (↑β * ↑κ ^ 2) * ↑(gaussian β (x✝ + z.re • ↑ω)) * ↑C -/ ring⟩
  --> strip : ∀ (ω : Dir), StripL2 κ (fun x => rexp (β * κ ^ 2) * C * √(gaussianMass (β + β))) fun t x => ↑(gaussian β (x + t • ↑ω)) * c (x + t • ↑ω)
  rw [← integral_hat_mul i hi]
  --> ⊢ ‖∫ (x : Space), hat (fun x => ↑(gaussian β x) * c x) x * f x‖ ≤ …
  split_ifs with hX
  --> hX : X = 0
  --> ⊢ ‖∫ (x : Space), hat (fun x => ↑(gaussian β x) * c x) x * f x‖ ≤ 1 * (√((2 * π) ^ 3) * (rexp (β * κ ^ 2) * C * √(gaussianMass (β + β)))) * ε
  · rw [one_mul]
    --> ⊢ … ≤ √((2 * π) ^ 3) * … * ε
    exact (NormLe.hat (by simpa using (strip .up).normLe 0) i).norm_integral_le hf
  --> hX : ¬X = 0  ⊢ … ≤ √(tubeGain (2 * κ * ↑X)) * … * ε
  refine (congrArg norm ?_).trans_le ((normLe_hat_far i strip (by positivity)).norm_integral_le hf)
  --> ⊢ … = ∫ (x : Space), (ball 0 ↑X)ᶜ.indicator (hat fun x => ↑(gaussian β x) * c x) x * f x
  exact integral_congr_ae (.of_forall fun r => by by_cases h : ‖r‖ < X <;> simp [h, h₀])

/-- The short range of the Coulomb potential is a mixture of Gaussians. -/
theorem coulombHat_mul_one_sub_gaussian {q : Space} (hq : q ≠ 0) (hβ : 0 ≤ β) :
    coulombHat q * (1 - gaussian β q) = 4 * π * ∫ u in .Ioc 0 β, gaussian u q := by
  simp only [← intervalIntegral.integral_of_le hβ, gaussian, neg_mul_comm, coulombHat]
  --> ⊢ 4 * π / ‖q‖ ^ 2 * (1 - rexp (β * -‖q‖ ^ 2)) = 4 * π * ∫ (u : ℝ) in 0..β, rexp (u * -‖q‖ ^ 2)
  rw [intervalIntegral.integral_comp_mul_right exp (by simpa), integral_exp]
  --> ⊢ … = 4 * π * (-‖q‖ ^ 2)⁻¹ • (rexp (β * -‖q‖ ^ 2) - rexp (0 * -‖q‖ ^ 2))
  simp [field]

/-- The norms of those Gaussians add up, also with a weight that rises linearly from `1` to `E`. -/
theorem integral_sqrt_gaussianMass (hβ : 0 < β) (E : ℝ) :
    letI f (u) := (1 - u / β + u / β * E) * √(gaussianMass (u + u))
    IntegrableOn f (.Ioc 0 β) ∧
    ∫ u in .Ioc 0 β, f u = √(gaussianMass 2) * (4 * √√β * ((4 + E) / 5)) := by
  have eq : (Set.Ioc 0 β).EqOn
      (fun u => √(gaussianMass 2) * (u ^ (-3 / 4 : ℝ) + (E - 1) / β * u ^ (-3 / 4 + 1 : ℝ)))
      fun u => (1 - u / β + u / β * E) * √(gaussianMass (u + u)) := fun u ⟨hu, _⟩ => by
    --> u : ℝ;  x✝ : u ∈ Set.Ioc 0 β;  hu : 0 < u;  right✝ : u ≤ β
    --> ⊢ (fun u => √(gaussianMass 2) * (u ^ (-3 / 4) + (E - 1) / β * u ^ (-3 / 4 + 1))) u = …
    simp only [gaussianMass, ← two_mul, ← div_div, sqrt_div' _ hu.le, div_pow, rpow_add_one hu.ne']
    --> ⊢ √(√(π / 2) ^ 3) * (u ^ (-3 / 4) + (E - 1) / β * (u ^ (-3 / 4) * u)) = (1 - u / β + u / β * E) * √(√(π / 2) ^ 3 / √u ^ 3)
    rw [sqrt_div' _ (by positivity : 0 ≤ √u ^ 3), sqrt_eq_rpow (√u ^ 3), sqrt_eq_rpow u,
      ← rpow_mul_natCast hu.le, ← rpow_mul hu.le, div_eq_mul_inv _ (u ^ _), ← rpow_neg hu.le]
    --> ⊢ … = (1 - u / β + u / β * E) * (√(√(π / 2) ^ 3) * u ^ (-(1 / 2 * ↑3 * (1 / 2))))
    ring_nf
  have i (p) (hp : -1 < p := by norm_num) := @intervalIntegral.intervalIntegrable_rpow' 0 β p hp
  --> i : ∀ (p : ℝ), autoParam (-1 < p) integral_sqrt_gaussianMass._auto_1_5 → IntervalIntegrable (fun x => x ^ p) volume 0 β
  refine ⟨(((i _).add ((i _).const_mul _)).const_mul _).1.congr_fun eq measurableSet_Ioc, ?_⟩
  --> ⊢ ∫ (u : ℝ) in Set.Ioc 0 β, (fun u => (1 - u / β + u / β * E) * √(gaussianMass (u + u))) u = √(gaussianMass 2) * (4 * √√β * ((4 + E) / 5))
  rw [← setIntegral_congr_fun measurableSet_Ioc eq, integral_const_mul,
    ← intervalIntegral.integral_of_le hβ.le,
    intervalIntegral.integral_add (i _) ((i _).const_mul _), intervalIntegral.integral_const_mul,
    integral_rpow (by norm_num), integral_rpow (by norm_num), rpow_add_one hβ.ne' (_ + 1),
    sqrt_eq_rpow √β, sqrt_eq_rpow β, ← rpow_mul hβ.le]
  --> ⊢ √(gaussianMass 2) * ((β ^ (-3 / 4 + 1) - 0 ^ (-3 / 4 + 1)) / (-3 / 4 + 1) + (E - 1) / β * ((β ^ (-3 / 4 + 1) * β - 0 ^ (-3 / 4 + 1 + 1)) / (-3 / 4 + 1 + 1))) = √(gaussianMass 2) * (4 * β ^ (1 / 2 * (1 / 2)) * ((4 + E) / 5))
  congr 1
  --> ⊢ … + … = 4 * β ^ (1 / 2 * (1 / 2)) * ((4 + E) / 5)
  norm_num
  --> ⊢ β ^ (1 / 4) / (1 / 4) + (E - 1) / β * (β ^ (1 / 4) * β / (5 / 4)) = 4 * β ^ (1 / 4) * ((4 + E) / 5)
  field

/-- **Blurring changes the Coulomb energy only at short distances.** -/
theorem _root_.Jellium.Dipoles.IsCharge.reach_sub_blur (h : IsCharge κ C ρ)
    (h' : IsCharge κ C' ρ') (hβ : 0 < β) (X : ℕ) :
    Reach (ρ - ρ.blur β) ρ' X
      ((if X = 0 then 1 else √(tubeGain (2 * κ * X))) * ((4 + exp (β * κ ^ 2)) / 5 * (C * C')) *
        (16 * π * √(gaussianMass 2) / √((2 * π) ^ 3) * √√β)) := by
  refine fun f ε hf hε h₀ => norm_mean_le fun p => ?_
  --> f : Space × Space → Space → ℂ;  ε : ℝ;  hf : IsFamily f
  --> hε : ∀ (n n' : Dir), NormLe volume (f (↑n, ↑n')) ε
  --> h₀ : ∀ (p : Space × Space) (r : Space), ‖r‖ < ↑X → f p r = 0;  p : Dir × Dir
  --> ⊢ ‖interaction (fun q => (ρ - Charge.blur β ρ) (↑p.1) q * ρ' (↑p.2) (-q)) (f (↑p.1, ↑p.2))‖ ≤ … * … * ε
  have hc := (h.2 p.1).mul (h'.2 p.2).comp_neg
  --> hc : Tube κ (fun x => C * C') fun x => ρ (↑p.1) x * ρ' (↑p.2) (-x)
  have hi := hf.integrable (p.1, p.2)
  --> hi : Integrable (f (↑p.1, ↑p.2)) volume
  have hC := (norm_nonneg _).trans (hc.norm_le 0)
  --> hC : 0 ≤ C * C'
  have ε₀ := (hε p.1 p.2).nonneg
  --> ε₀ : 0 ≤ ε
  have hκ := h.pos
  -- The change of `1 / q²` is an integral of Gaussians, so it has no pole.
  --> hκ : 0 < κ
  obtain ⟨int, eq⟩ := integral_sqrt_gaussianMass hβ (exp (β * κ ^ 2))
  --> int : IntegrableOn (fun u => (1 - u / β + u / β * rexp (β * κ ^ 2)) * √(gaussianMass (u + u))) (Set.Ioc 0 β) volume
  --> eq : ∫ (u : ℝ) in Set.Ioc 0 β, (fun u => (1 - u / β + u / β * rexp (β * κ ^ 2)) * √(gaussianMass (u + u))) u = √(gaussianMass 2) * (4 * √√β * ((4 + rexp (β * κ ^ 2)) / 5))
  have plain := (integral_sqrt_gaussianMass hβ 1).1
  --> plain : IntegrableOn (fun u => (1 - u / β + u / β * 1) * √(gaussianMass (u + u))) (Set.Ioc 0 β) volume
  simp only [mul_one, sub_add_cancel, one_mul] at plain
  --> plain : IntegrableOn (fun u => √(gaussianMass (u + u))) (Set.Ioc 0 β) volume
  let F (q) := ρ p.1 q * ρ' p.2 (-q) * hat (f (p.1, p.2)) q
  have hm : Measurable F := hc.1.mul (continuous_hat hi).measurable
  have hF := ((hε p.1 p.2).hat hi).of_le hm.aestronglyMeasurable hC
    fun q => norm_mul_le_of_le (hc.norm_le q) le_rfl
  --> hF : NormLe volume F (C * C' * (√((2 * π) ^ 3) * ε))
  have mem := ae_restrict_mem (μ := volume) (measurableSet_Ioc (a := 0) (b := β))
  --> mem : ∀ᵐ (x : ℝ) ∂volume.restrict (Set.Ioc 0 β), x ∈ Set.Ioc 0 β
  have meas : AEStronglyMeasurable (fun x : ℝ × Space => gaussian x.1 x.2 * F x.2)
      ((volume.restrict (.Ioc 0 β)).prod volume) :=
    (Measurable.mul (Continuous.measurable (by fun_prop))
      (hm.comp measurable_snd)).aestronglyMeasurable
  have swap := integral_integral_swap (f := fun u q => gaussian u q * F q)
    ((integrable_prod_iff meas).2 ⟨mem.mono fun u hu => (normLe_gaussian hu.1).integrable_mul hF,
      (plain.mul_const _).mono' meas.norm.integral_prod_right' (mem.mono fun u hu =>
        (norm_of_nonneg (by positivity)).trans_le
          ((normLe_gaussian hu.1).integral_norm_mul_le hF))⟩)
  -- Each Gaussian times the charges is analytic in a tube, so its potential falls exponentially.
  --> swap : ∫ (x : ℝ) in Set.Ioc 0 β, ∫ (y : Space), ↑(gaussian x y) * F y ∂volume ∂volume = ∫ (y : Space), ∫ (x : ℝ) in Set.Ioc 0 β, ↑(gaussian x y) * F y ∂volume ∂volume
  set g := if X = 0 then 1 else √(tubeGain (2 * κ * X))
  --> ⊢ … ≤ g * … * … * ε
  have hg : 0 ≤ g := by unfold g tubeGain; /-> ⊢ 0 ≤ if X = 0 then 1 else √(2 * κ * ↑X / sinh (2 * κ * ↑X)) -/ positivity
  have le := norm_integral_le_of_norm_le (f := fun u => ∫ q, gaussian u q * F q)
    (int.const_mul (g * √((2 * π) ^ 3) * (C * C') * ε)) (mem.mono fun u hu => by
      --> u : ℝ;  hu : u ∈ Set.Ioc 0 β
      --> ⊢ ‖∫ (q : Space), ↑(gaussian u q) * F q‖ ≤ g * √((2 * π) ^ 3) * (C * C') * ε * ((1 - u / β + u / β * rexp (β * κ ^ 2)) * √(gaussianMass (u + u)))
      simp only [F, ← mul_assoc (gaussian _ _ : ℂ) _ (hat _ _)]
      --> ⊢ ‖∫ (q : Space), ↑(gaussian u q) * (ρ (↑p.1) q * ρ' (↑p.2) (-q)) * hat (f (↑p.1, ↑p.2)) q‖ ≤ …
      refine (norm_integral_gaussian_mul_le hc hu.1 hi (hε p.1 p.2) (h₀ _)).trans ?_
      --> ⊢ (if X = 0 then 1 else √(tubeGain (2 * κ * ↑X))) * (√((2 * π) ^ 3) * (rexp (u * κ ^ 2) * (C * C') * √(gaussianMass (u + u)))) * ε ≤ …
      have convex := convexOn_exp.2 (Set.mem_univ 0) (Set.mem_univ (β * κ ^ 2))
        (sub_nonneg.2 ((div_le_one hβ).2 hu.2)) (div_pos hu.1 hβ).le (sub_add_cancel ..)
      --> convex : rexp ((1 - u / β) • 0 + (u / β) • (β * κ ^ 2)) ≤ (1 - u / β) • rexp 0 + (u / β) • rexp (β * κ ^ 2)
      simp only [smul_eq_mul, mul_zero, zero_add, ← mul_assoc, div_mul_cancel₀ _ hβ.ne'] at convex
      --> convex : rexp (u * κ ^ 2) ≤ (1 - u / β) * rexp 0 + u / β * rexp (β * κ ^ 2)
      grw [convex, exp_zero]
      --> ⊢ … * (√((2 * π) ^ 3) * (((1 - u / β) * 1 + u / β * rexp (β * κ ^ 2)) * (C * C') * √(gaussianMass (u + u)))) * ε ≤ …
      exact le_of_eq (by ring))
  --> le : ‖∫ (x : ℝ) in Set.Ioc 0 β, ∫ (q : Space), ↑(gaussian x q) * F q‖ ≤ ∫ (x : ℝ) in Set.Ioc 0 β, g * √((2 * π) ^ 3) * (C * C') * ε * ((1 - x / β + x / β * rexp (β * κ ^ 2)) * √(gaussianMass (x + x)))
  rw [swap] at le
  --> le : ‖∫ (y : Space), ∫ (x : ℝ) in Set.Ioc 0 β, ↑(gaussian x y) * F y ∂volume ∂volume‖ ≤ …
  rw [interaction,
    integral_congr_ae (g := fun q => (4 * π : ℝ) * ∫ u in .Ioc 0 β, gaussian u q * F q)
      ((volume.ae_ne 0).mono fun q hq => ?_),
    integral_const_mul, ← mul_assoc, ← Complex.ofReal_mul]
  --> ⊢ ‖↑(((2 * π) ^ 3)⁻¹ * (4 * π)) * ∫ (a : Space), ∫ (u : ℝ) in Set.Ioc 0 β, ↑(gaussian u a) * F a‖ ≤ …
  · refine (norm_mul_le_of_le (Complex.norm_of_nonneg (by positivity)).le le).trans_eq ?_
    --> ⊢ ((2 * π) ^ 3)⁻¹ * (4 * π) * ∫ (x : ℝ) in Set.Ioc 0 β, g * √((2 * π) ^ 3) * (C * C') * ε * ((1 - x / β + x / β * rexp (β * κ ^ 2)) * √(gaussianMass (x + x))) = …
    rw [integral_const_mul, eq, div_eq_mul_inv _ √_, ← sqrt_div_self]
    --> ⊢ ((2 * π) ^ 3)⁻¹ * (4 * π) * (g * √((2 * π) ^ 3) * (C * C') * ε * (√(gaussianMass 2) * (4 * √√β * ((4 + rexp (β * κ ^ 2)) / 5)))) = … * (16 * π * √(gaussianMass 2) * (√((2 * π) ^ 3) / (2 * π) ^ 3) * √√β) * ε
    ring
  --> q : Space;  hq : q ≠ 0
  --> ⊢ ↑(coulombHat q) * ((ρ - Charge.blur β ρ) (↑p.1) q * ρ' (↑p.2) (-q)) * hat (f (↑p.1, ↑p.2)) q = (fun q => ↑(4 * π) * ∫ (u : ℝ) in Set.Ioc 0 β, ↑(gaussian u q) * F q) q
  · simp only [integral_mul_const, integral_complex_ofReal, ← mul_assoc ((_ : ℝ) : ℂ) (_ : ℝ),
      ← Complex.ofReal_mul, ← coulombHat_mul_one_sub_gaussian hq hβ.le]
    --> ⊢ … = ↑(coulombHat q * (1 - gaussian β q)) * F q
    push_cast [Pi.sub_apply, Charge.blur, F]
    --> ⊢ ↑(coulombHat q) * ((ρ (↑p.1) q - ↑(gaussian β q) * ρ (↑p.1) q) * ρ' (↑p.2) (-q)) * hat (f (↑p.1, ↑p.2)) q = ↑(coulombHat q) * (1 - ↑(gaussian β q)) * (ρ (↑p.1) q * ρ' (↑p.2) (-q) * hat (f (↑p.1, ↑p.2)) q)
    ring

/-- Ewald's splitting of the energy. -/
theorem coupling_eq_blur_add (h : IsCharge κ C ρ) (h' : ρ'.Bdd) (hβ : 0 ≤ β) {f} (hf : IsFamily f) :
    coupling ρ ρ' f = coupling (ρ.blur β) (ρ'.blur β) f + coupling (ρ - ρ.blur (2 * β)) ρ' f := by
  have b := (h.blur (β := 2 * β) (by positivity)).bdd
  --> b : (Charge.blur (2 * β) ρ).Bdd
  convert add_coupling (σ := ρ - ρ.blur (2 * β)) b (h.bdd.sub b) h' hf using 2
  --> ⊢ ρ = fun n q => Charge.blur (2 * β) ρ n q + (ρ - Charge.blur (2 * β) ρ) n q
  · simp
  --> ⊢ coupling (Charge.blur β ρ) (Charge.blur β ρ') f = coupling (Charge.blur (2 * β) ρ) ρ' f
  · simp only [coupling, Charge.blur, two_mul, gaussian_add, gaussian_neg, Complex.ofReal_mul,
      mul_mul_mul_comm (gaussian β _ : ℂ) (ρ _ _), mul_assoc (_ * _ : ℂ) (ρ _ _)]

/-- The inequality of Cauchy and Schwarz, in each of the three regions that two balls make. -/
theorem norm_coupling_le_of_balls {f : Space × Space → Space → ℂ} {a : ℕ → ℝ} {X Y : ℕ} {b c : ℝ}
    (h : ρ.Bdd) (h' : ρ'.Bdd) (hf : IsFamily f) (ha : ∀ i : ℕ, Reach ρ ρ' i (a i))
    (hb : ∀ n n' : Dir,
      NormLe volume (fun r => (ball 0 X).indicator (fun _ => 1) r * f (n, n') r) b)
    (hc : ∀ n n' : Dir,
      NormLe volume (fun r => (ball 0 Y).indicator (fun _ => 1) r * f (n, n') r) c)
    (hε : ∀ n n' : Dir, NormLe volume (f (n, n')) ε) :
    ‖coupling ρ ρ' f‖ ≤ a 0 * b + a X * c + a Y * ε := by
  have m (X : ℝ) := measurableSet_ball (x := (0 : Space)) (ε := X)
  --> m : ∀ (X : ℝ), MeasurableSet (ball 0 X)
  have part {s} (hs : MeasurableSet s) := hf.mul (isBdd_indicator hs)
  --> part : ∀ {s : Set Space}, MeasurableSet s → IsFamily fun x r => s.indicator (fun x => 1) r * f x r
  refine (congrArg norm ?_).trans_le (norm_add_le_of_le
    (norm_add_le_of_le (ha 0 (part (m X)) hb (by simp [not_lt_of_ge]))
      (ha X (part ((m X).compl.inter (m Y)))
        (fun n n' => ((hc n n').indicator (m X).compl).congr (by simp [Set.indicator, ite_and]))
        (by simp +contextual)))
    (ha Y (part ((m X).union (m Y)).compl)
      (fun n n' => ((hε n n').indicator ((m X).union (m Y)).compl).congr (by simp [Set.indicator]))
      (by simp +contextual)))
  --> ⊢ coupling ρ ρ' f = ((coupling ρ ρ' fun x r => (ball 0 ↑X).indicator (fun x => 1) r * f x r) + coupling ρ ρ' fun x r => ((ball 0 ↑X)ᶜ ∩ ball 0 ↑Y).indicator (fun x => 1) r * f x r) + coupling ρ ρ' fun x r => (ball 0 ↑X ∪ ball 0 ↑Y)ᶜ.indicator (fun x => 1) r * f x r
  rw [← sub_eq_iff_eq_add, ← coupling_add h h' (part (m X)) (part ((m X).compl.inter (m Y))),
    ← coupling_sub h h' hf (part ((m X).union (m Y)).compl)]
  --> ⊢ (coupling ρ ρ' fun p r => f p r - … * f p r) = coupling ρ ρ' fun p r => (ball 0 ↑X).indicator (fun x => 1) r * f p r + ((ball 0 ↑X)ᶜ ∩ ball 0 ↑Y).indicator (fun x => 1) r * f p r
  congr with p r
  --> p : Space × Space;  r : Space
  --> ⊢ f p r - (ball 0 ↑X ∪ ball 0 ↑Y)ᶜ.indicator (fun x => 1) r * f p r = (ball 0 ↑X).indicator (fun x => 1) r * f p r + ((ball 0 ↑X)ᶜ ∩ ball 0 ↑Y).indicator (fun x => 1) r * f p r
  by_cases r ∈ ball 0 X <;> by_cases r ∈ ball 0 Y <;> simp [*]

end Jellium.TwoSided

end Jellium.Upper.TwoSided.Zones

section Jellium.Upper.TwoSided.Clustering

/-!
# The correlations of two dipoles are integrable

This is needed only qualitatively, to exchange integrals. For the connected density matrix it comes
with the thermodynamic limit. For its coherent part we use the same estimate on determinants.
-/

open MeasureTheory Jellium.Kick Jellium.Math Jellium.Growth Jellium.Dipoles
open scoped Shortcuts ComplexInnerProductSpace

namespace Jellium.TwoSided

/-- Two kicks are correlated only as far as they overlap, directly or through a hole. -/
theorem exists_norm_seaDet_sub_le (kF : Fermi) (L : ℝ) :
    ∃ a ≥ 0, ∃ b ≥ 0, ∀ {u v}, IsKick u → IsKick v → ∫ z, ‖u z - 1‖ ≤ L → ∫ z, ‖v z - 1‖ ≤ L →
      ‖seaDet kF (fun z => v z * u z) - seaDet kF v * seaDet kF u‖ ≤
        a * (∫ z, ‖u z - 1‖ * ‖v z - 1‖) + b * ∫ z, convFermiSq kF (‖u · - 1‖) z * ‖v z - 1‖ := by
  have hF := isFrame_fermiVec kF
  --> hF : IsFrame (fermiVec ↑kF) (fermiKernel (↑kF) 0)
  have pos := fermiKernel_zero_nonneg (kF := kF)
  --> pos : 0 ≤ fermiKernel (↑kF) 0
  generalize fermiKernel kF 0 = n at hF pos
  --> n : ℝ;  hF : IsFrame (fermiVec ↑kF) n;  pos : 0 ≤ n
  have h₁ := detConst_pos (L * n + L * n + (L * n + L * n))
  --> h₁ : 0 < detConst (L * n + L * n + (L * n + L * n))
  refine ⟨lipschitzConst (L * n + L * n) * n, by unfold lipschitzConst detBound; /-> ⊢ (detConst (L * n + L * n + (L * n + L * n)) * Real.exp (L * n + L * n + (L * n + L * n)) + Real.exp ((L * n + L * n) ^ 2 / 2) * Real.exp (L * n + L * n) * Real.exp (L * n + L * n)) * n ≥ 0 -/ positivity,
    clusterConst (L * n), (mul_pos (mul_pos (detConst_pos _) two_pos) (Real.exp_pos _)).le,
    fun {u v} hu hv huL hvL => ?_⟩
  --> u v : Space → ℂ;  hu : IsKick u;  hv : IsKick v;  huL : ∫ (z : Space), ‖u z - 1‖ ≤ L
  --> hvL : ∫ (z : Space), ‖v z - 1‖ ≤ L
  --> ⊢ … ≤ (lipschitzConst (L * n + L * n) * n * …) + clusterConst (L * n) * …
  have hv₂ (z) := norm_sub_le_of_le (hv.norm_eq z).le norm_one.le
  --> hv₂ : ∀ (z : Space), ‖v z - 1‖ ≤ 1 + 1
  have huv := hu.2.mul_bdd hv.2.1 (.of_forall hv₂)
  --> huv : Integrable (fun x => (u x - 1) * (v x - 1)) volume
  have hle := integral_mono huv.norm (hu.2.norm.mul_const _) (norm_mul_le_of_le le_rfl <| hv₂ ·)
  --> hle : ∫ (x : Space), ‖(u x - 1) * (v x - 1)‖ ≤ ∫ (x : Space), ‖u x - 1‖ * (1 + 1)
  rw [integral_mul_const] at hle
  --> hle : ∫ (x : Space), ‖(u x - 1) * (v x - 1)‖ ≤ (∫ (a : Space), ‖u a - 1‖) * (1 + 1)
  have bound {g : Space → ℂ} (hg : Integrable g) (h : ∫ z, ‖g z‖ ≤ L) :=
    And.intro (hF.traceBound_mixture pos hg h) (hF.traceBound_mixture (g := (‖g ·‖)) (L := L) pos
      hg.norm.ofReal (by simpa only [Complex.norm_real, norm_norm]))
  --> bound : ∀ {g : Space → ℂ}, Integrable g volume → ∫ (z : Space), ‖g z‖ ≤ L → TraceBound (mixture volume (fermiVec ↑kF) g) (L * n) ∧ TraceBound (mixture volume (fermiVec ↑kF) fun x => ↑‖g x‖) (L * n)
  obtain ⟨⟨hA, hA'⟩, hB, hB'⟩ := And.intro (bound hu.2 huL) (bound hv.2 hvL)
  -- Dropping `(u - 1) (v - 1)` costs the first term, and factorising the remaining determinant the
  -- second.
  --> hA : TraceBound (mixture volume (fermiVec ↑kF) fun x => u x - 1) (L * n)
  --> hA' : TraceBound (mixture volume (fermiVec ↑kF) fun x => ↑‖u x - 1‖) (L * n)
  --> hB : TraceBound (mixture volume (fermiVec ↑kF) fun x => v x - 1) (L * n)
  --> hB' : TraceBound (mixture volume (fermiVec ↑kF) fun x => ↑‖v x - 1‖) (L * n)
  refine (congrArg norm ?_).trans_le ((norm_add_le_of_le
    ((hA.add hB).norm_fredholmDet_add_sub_le (hF.traceBound_mixture pos huv le_rfl)
      (by linear_combination n * (hle + 2 * huL)))
    (hA.norm_fredholmDet_sub_mul_le hB hA' hB' (hF.dominates_mixture hu.2)
      (hF.dominates_mixture hv.2))).trans_eq ?_)
  · have e (z) : v z * u z - 1 = u z - 1 + (v z - 1) + (u z - 1) * (v z - 1) := by ring
    simp only [seaDet, seaMoment, frameMoment, minorDet, e, hF.mixture_add (hu.2.fun_add hv.2) huv,
      hF.mixture_add hu.2 hv.2]
    ring
  --> ⊢ lipschitzConst (L * n + L * n) * ((∫ (z : Space), ‖(u z - 1) * (v z - 1)‖ ∂volume) * n) + clusterConst (L * n) * (trace ((mixture volume (fermiVec ↑kF) fun x => ↑‖u x - 1‖) * mixture volume (fermiVec ↑kF) fun x => ↑‖v x - 1‖)).re = …
  · simp only [trace_compress_mul hu.2.norm hv.2.norm, Complex.ofReal_re, norm_mul]
    --> ⊢ lipschitzConst (L * n + L * n) * ((∫ (z : Space), ‖u z - 1‖ * ‖v z - 1‖ ∂volume) * n) + clusterConst (L * n) * ∫ (z : Space), convFermiSq (↑kF) (fun a => ‖u a - 1‖) z * ‖v z - 1‖ = …
    ring

/-- `Γ` is bounded, and so is its `L¹` norm when one dipole is translated. -/
def Clusters (Γ : Dipole → Dipole → ℂ) : Prop := ∃ C, IsClustered volume C Γ

namespace Clusters

variable {Γ Γ' Γ'' : Dipole → Dipole → ℂ} {f f' : Dipole × Dipole → ℂ}

theorem of_le {C : ℝ} (hb : IsBdd fun p : Dipole × Dipole => Γ p.1 p.2)
    (h : ∀ A B : Dipole, IntegralLe (fun r => ‖Γ (r - A.1, r - A.2) B‖) C) : Clusters Γ :=
  hb.2.elim fun D hD => ⟨max D C, hb.1, fun A B => le_max_of_le_left (hD (A, B)), fun A B =>
    have hm := (hb.comp fun r : Space => ((r - A.1, r - A.2), B)).1
    ⟨(integrable_norm_iff hm.aestronglyMeasurable).1
        ((h A B).integrable hm.norm fun _ => norm_nonneg _),
      le_max_of_le_right ((h A B).integral_le fun _ => norm_nonneg _)⟩⟩

theorem isBdd : Clusters Γ → IsBdd fun p : Dipole × Dipole => Γ p.1 p.2 :=
  fun ⟨C, h⟩ => ⟨h.1, C, fun _ => h.2 _ _⟩

/-- Combinations with bounded coefficients cluster too. -/
theorem combine (h : Clusters Γ) (h' : Clusters Γ') (hf : IsBdd f) (hf' : IsBdd f')
    (e : ∀ A B, Γ'' A B = f (A, B) * Γ A B + f' (A, B) * Γ' A B) : Clusters Γ'' := by
  have key {Γ} {f : Dipole × Dipole → ℂ} : Clusters Γ → IsBdd f →
      ∃ C, ∀ A B : Dipole,
        IntegralLe (fun r => ‖f ((r - A.1, r - A.2), B) * Γ (r - A.1, r - A.2) B‖) C :=
    fun ⟨C, h⟩ ⟨_, D, hD⟩ => ⟨D * C, fun A B =>
      (((IntegralLe.of_eq (h.3 A B).1.norm rfl).mono (h.3 A B).2).const_mul
        ((norm_nonneg _).trans (hD 0))).of_le fun _ => norm_mul_le_of_le (hD _) le_rfl⟩
  obtain ⟨⟨_, h₁⟩, _, h₂⟩ := And.intro (key h hf) (key h' hf')
  --> w✝¹ : ℝ
  --> h₁ : ∀ (A B : Dipole), IntegralLe (fun r => ‖f ((r - A.1, r - A.2), B) * Γ (r - A.1, r - A.2) B‖) w✝¹
  --> w✝ : ℝ
  --> h₂ : ∀ (A B : Dipole), IntegralLe (fun r => ‖f' ((r - A.1, r - A.2), B) * Γ' (r - A.1, r - A.2) B‖) w✝
  rw [funext₂ e]
  --> ⊢ Clusters fun a b => f (a, b) * Γ a b + f' (a, b) * Γ' a b
  exact of_le ((hf.mul h.isBdd).add (hf'.mul h'.isBdd)) fun A B =>
    ((h₁ A B).add (h₂ A B)).of_le fun _ => norm_add_le _ _

theorem add (h : Clusters Γ) (h' : Clusters Γ') : Clusters fun A B => Γ A B + Γ' A B :=
  h.combine h' (.const 1) (.const 1) (by simp)

theorem mul (h : Clusters Γ) (hf : IsBdd f) : Clusters fun A B => f (A, B) * Γ A B :=
  h.combine h hf (.const 0) (by simp)

theorem sum {Γ : ℕ → Dipole → Dipole → ℂ} (h : ∀ p, Clusters (Γ p)) {n : ℕ} :
    Clusters fun A B => ∑ p ∈ .range n, Γ p A B := by
  induction n with
  --> ⊢ Clusters fun A B => ∑ p ∈ Finset.range 0, Γ p A B
  | zero => simpa using (h 0).mul (.const 0)
  --> ih : Clusters fun A B => ∑ p ∈ Finset.range n, Γ p A B
  --> ⊢ Clusters fun A B => ∑ p ∈ Finset.range (n + 1), Γ p A B
  | succ n ih => simpa only [Finset.sum_range_succ] using ih.add (h n)

/-- The Coulomb energy is linear in the correlation. -/
theorem integral_smear_sum {Γ : ℕ → Dipole → Dipole → ℂ} (h : ∀ p, Clusters (Γ p))
    (W : Weight Space) (S : Finset ℕ) (c : ℂ) :
    ∫ r, Kick.smear W W (fun A B => ∑ p ∈ S, Γ p A B / c) r / ‖r‖ =
      (∑ p ∈ S, ∫ r, Kick.smear W W (Γ p) r / ‖r‖) / c := by
  have each (p) (r : Space) := ((h p).isBdd.comp fun s : Dipole × Dipole =>
    ((r - s.1.1, r - s.1.2), -s.2.1, -s.2.2)).integrable_mul (W.pair.prod W.pair).integrable
  --> each : ∀ (p : ℕ) (r : Space), Integrable (fun x => (W.pair.prod W.pair).density x * Γ p ((r - x.1.1, r - x.1.2), -x.2.1, -x.2.2).1 ((r - x.1.1, r - x.1.2), -x.2.1, -x.2.2).2) (W.pair.prod W.pair).μ
  rw [← integral_finsetSum _ fun p _ => ((h p).choose_spec.integral_smear_div_norm W W).1]
  --> ⊢ … = (∫ (a : Space), ∑ i ∈ S, smear W W (Γ i) a / ↑‖a‖) / c
  simp only [Kick.smear, Weight.avg, ← Finset.sum_div, ← mul_div_assoc, integral_div,
    Finset.mul_sum, integral_finsetSum _ fun p _ => each p _, div_right_comm _ c]

theorem isCorrelation (h : Clusters Γ)
    (e : ∀ (g : RigidMotion) A B, Γ (g A.1, g A.2) (g B.1, g B.2) = Γ A B) : IsCorrelation Γ :=
  ⟨h.isBdd, fun a => e (.constVAdd ℝ Space a),
    h.imp fun C h B ⟨x, y⟩ => by simpa only [sub_neg_eq_add, Prod.mk_add_mk] using h.3 (-x, -y) B⟩

end Clusters

theorem integral_dipoleKick_le {f : Space → ℝ} (hf : Integrable f) (A : Dipole) :
    ∫ z, ‖dipoleKick f A z - 1‖ ≤ (∫ z, |f z|) + ∫ z, |f z| :=
  have h := (IntegralLe.of_eq hf.abs rfl).comp_sub
  (((h A.1).add (h A.2)).of_le (norm_dipoleKick_sub_one_le f A)).integral_le fun _ => norm_nonneg _

/-- The covariance of two kicks is integrable in their distance, since it is below convolutions of
integrable functions. -/
theorem exists_integralLe_seaDet (kF : Fermi) {g g' : Space → ℝ} (hg : Integrable g)
    (hg' : Integrable g') :
    ∃ C, ∀ A B : Dipole, IntegralLe (fun r =>
      ‖seaDet kF (fun z => dipoleKick g (r - A.1, r - A.2) z * dipoleKick g' B z) -
        seaDet kF (dipoleKick g (r - A.1, r - A.2)) * seaDet kF (dipoleKick g' B)‖) C := by
  obtain ⟨L, hL, hL'⟩ :
      ∃ L, (∀ A, ∫ z, ‖dipoleKick g A z - 1‖ ≤ L) ∧ ∀ B, ∫ z, ‖dipoleKick g' B z - 1‖ ≤ L :=
    ⟨_, fun A => le_max_of_le_left (integral_dipoleKick_le hg A),
      fun B => le_max_of_le_right (integral_dipoleKick_le hg' B)⟩
  obtain ⟨a, ha, b, hb, h⟩ := exists_norm_seaDet_sub_le kF L
  --> a : ℝ;  ha : a ≥ 0;  b : ℝ;  hb : b ≥ 0
  --> h : ∀ {u v : Space → ℂ}, IsKick u → IsKick v → ∫ (z : Space), ‖u z - 1‖ ≤ L → ∫ (z : Space), ‖v z - 1‖ ≤ L → ‖(seaDet ↑kF fun z => v z * u z) - seaDet (↑kF) v * seaDet (↑kF) u‖ ≤ (a * ∫ (z : Space), ‖u z - 1‖ * ‖v z - 1‖) + b * ∫ (z : Space), convFermiSq (↑kF) (fun x => ‖u x - 1‖) z * ‖v z - 1‖
  refine ⟨a * (L * L) + b * (L * (∫ z, fermiKernel kF z ^ 2) * L), fun A B => ?_⟩
  --> A B : Dipole  ⊢ IntegralLe … (a * (L * L) + b * ((L * ∫ (z : Space), fermiKernel (↑kF) z ^ 2) * L))
  have hu := isKick_dipoleKick hg' B
  --> hu : IsKick (dipoleKick g' B)
  have hv := isKick_dipoleKick hg
  --> hv : ∀ (d : Dipole), IsKick (dipoleKick g d)
  have key {f : Space → ℝ} {c} (hf : Integrable f) (hc : ∫ z, f z ≤ c) (h₀ : 0 ≤ c) :=
    ((integral_correlation hf (hv (-A)).2.norm).elim IntegralLe.of_eq).mono
      (mul_le_mul hc (hL _) (integral_nonneg fun _ => norm_nonneg _) h₀)
  --> key : ∀ {f : Space → ℝ} {c : ℝ}, Integrable f volume → ∫ (z : Space), f z ≤ c → 0 ≤ c → IntegralLe (fun r => ∫ (z : Space), f z * ‖dipoleKick g (-A) (z - r) - 1‖) (c * L)
  obtain ⟨i, e⟩ := integral_correlation hu.2.norm (integrable_fermiKernel_sq kF)
  --> i : Integrable (fun r => ∫ (z : Space), ‖dipoleKick g' B z - 1‖ * fermiKernel (↑kF) (z - r) ^ 2) volume
  --> e : ∫ (r : Space) (z : Space), ‖dipoleKick g' B z - 1‖ * fermiKernel (↑kF) (z - r) ^ 2 = (∫ (z : Space), ‖dipoleKick g' B z - 1‖) * ∫ (z : Space), fermiKernel (↑kF) z ^ 2
  have h₀ : 0 ≤ L := (integral_nonneg fun _ => norm_nonneg _).trans (hL 0)
  refine (((key hu.2.norm (hL' B) h₀).const_mul ha).add
    ((key i (e.trans_le (mul_le_mul_of_nonneg_right (hL' B) (by positivity)))
      (by positivity)).const_mul hb)).of_le
    fun r => (h hu (hv _) (hL' _) (hL _)).trans_eq ?_
  --> r : Space
  --> ⊢ (a * ∫ (z : Space), ‖dipoleKick g' B z - 1‖ * ‖dipoleKick g (r - A.1, r - A.2) z - 1‖) + b * ∫ (z : Space), convFermiSq (↑kF) (fun x => ‖dipoleKick g' B x - 1‖) z * ‖dipoleKick g (r - A.1, r - A.2) z - 1‖ = (a * ∫ (z : Space), ‖dipoleKick g' B z - 1‖ * ‖dipoleKick g (-A) (z - r) - 1‖) + b * ∫ (z : Space), (∫ (z_1 : Space), ‖dipoleKick g' B z_1 - 1‖ * fermiKernel (↑kF) (z_1 - z) ^ 2) * ‖dipoleKick g (-A) (z - r) - 1‖
  simp only [convFermiSq, dipoleKick, Prod.fst_neg, Prod.snd_neg, sub_neg_eq_add, sub_add]

variable {J : ℕ → Space → ℝ} {s t τ : ℕ}

namespace IsPairState

variable (H : IsPairState J) (kF : Fermi) (seas : ℕ → Fermi)
include H

theorem isBdd_jointKick (h : OneMedium s t := by omega) :
    (IsBdd fun p : Dipole × Dipole => jointKick kF J s t p.1 p.2) ∧
    IsBdd fun p : Dipole × Dipole => meanKick kF J s p.1 * meanKick kF J t p.2 := by
  have key (s t) (h : OneMedium s t) :
      IsBdd fun p : Dipole × Dipole => jointKick kF J s t p.1 p.2 :=
    ⟨H.measurable_jointKick kF (by omega) (by omega), 1, fun _ => H.norm_jointKick_le kF h _ _⟩
  refine ⟨key s t h, ?_⟩
  --> ⊢ IsBdd fun p => meanKick kF J s p.1 * meanKick kF J t p.2
  simpa only [jointKick_point] using ((key s t h).comp fun p : Dipole × Dipole => (p.1, 0, 0)).mul
    ((key t s (by omega)).comp fun p => (p.2, 0, 0))

/-- The meter correlates two dipoles only as far as its noise does. -/
theorem norm_meter_le (A B : Dipole) :
    ‖jointKick kF J 2 2 A B - meanKick kF J 2 A * meanKick kF J 2 B‖ ≤
      |J 2 (A.1 - B.1) - J 2 (A.1 - B.2)| + |J 2 (A.2 - B.1) - J 2 (A.2 - B.2)| := by
  have one := H.norm_jointKick_le kF (.inr ⟨rfl, rfl⟩)
  --> one : ∀ (A B : Dipole), ‖jointKick kF J 2 2 A B‖ ≤ 1
  have e := (jointKick_meter (kF := kF) (J := J) A B).trans (mul_right_comm ..)
  --> e : jointKick kF J 2 2 A B = meanKick kF J 2 A * meanKick kF J 2 B * Complex.exp (-↑(noise (J 2) A B))
  grw [e, norm_mul_exp_sub_le _ (e ▸ one A B), ← abs_sub]
  --> ⊢ ‖-↑(noise (J 2) A B)‖ ≤ |J 2 (A.1 - B.1) - J 2 (A.1 - B.2) - (J 2 (A.2 - B.1) - J 2 (A.2 - B.2))|
  · rw [norm_neg, Complex.norm_real, noise, sub_add]; /-> ⊢ ‖…‖ ≤ |J 2 (A.1 - B.1) - J 2 (A.1 - B.2) - (J 2 (A.2 - B.1) - J 2 (A.2 - B.2))| -/ rfl
  --> ⊢ ‖meanKick kF J 2 A * meanKick kF J 2 B‖ ≤ 1
  · simpa only [jointKick_point, one_mul] using norm_mul_le_of_le (one A (0, 0)) (one B (0, 0))

/-- Two kicks on one medium become independent when their dipoles are far apart. -/
theorem clusters_jointKick (s t : ℕ) (h : OneMedium s t := by omega) :
    Clusters fun A B => jointKick kF J s t A B - meanKick kF J s A * meanKick kF J t B := by
  have bdd := (H.isBdd_jointKick kF h).elim IsBdd.sub
  --> bdd : IsBdd fun x => jointKick kF J s t x.1 x.2 - meanKick kF J s x.1 * meanKick kF J t x.2
  have hi (s) (hs : s < 3 := by omega) := (H.central s hs).1
  --> hi : ∀ (s : ℕ), autoParam (s < 3) clusters_jointKick._auto_1_1 → Integrable (J s) volume
  obtain ⟨hs, ht⟩ | ⟨rfl, rfl⟩ := h
  --> hs : s < 2;  ht : t < 2
  · obtain ⟨C, hC⟩ := exists_integralLe_seaDet kF (hi s) (hi t)
    --> C : ℝ
    --> hC : ∀ (A B : Dipole), IntegralLe (fun r => ‖(seaDet ↑kF fun z => dipoleKick (J s) (r - A.1, r - A.2) z * dipoleKick (J t) B z) - seaDet (↑kF) (dipoleKick (J s) (r - A.1, r - A.2)) * seaDet (↑kF) (dipoleKick (J t) B)‖) C
    exact .of_le (C := C) bdd (by simpa only [jointKick, meanKick, ite_eq_left hs, ite_eq_left ht])
  --> bdd : IsBdd fun x => jointKick kF J 2 2 x.1 x.2 - meanKick kF J 2 x.1 * meanKick kF J 2 x.2
  --> ⊢ Clusters fun A B => jointKick kF J 2 2 A B - meanKick kF J 2 A * meanKick kF J 2 B
  have one := (IntegralLe.of_eq (hi 2).abs rfl).comp_sub
  --> one : ∀ (x : Space), IntegralLe (fun t => |J 2 (t - x)|) (∫ (t : Space), |J 2 t|)
  have two (B : Dipole) := (((one B.1).add (one B.2)).of_le fun _ => abs_sub _ _).comp_sub
  --> two : ∀ (B : Dipole) (x : Space), IntegralLe (fun t => |J 2 (t - x - B.1) - J 2 (t - x - B.2)|) ((∫ (t : Space), |J 2 t|) + ∫ (t : Space), |J 2 t|)
  exact .of_le bdd fun A B => ((two B A.1).add (two B A.2)).of_le fun _ => H.norm_meter_le ..

/-- The coherent part clusters. -/
theorem clusters_coherent (hτ : τ < 2) : Clusters (coherent seas J τ) := by
  have e (a b c d : ℂ) : a * c - b * d = c * (a - b) + b * (c - d) := by ring
  have bdd (s t) (h : OneMedium s t := by omega) := H.isBdd_jointKick (seas s) h
  --> bdd : ∀ (s t : ℕ), autoParam (OneMedium s t) clusters_coherent._auto_1_1 → (IsBdd fun p => jointKick (seas s) J s t p.1 p.2) ∧ IsBdd fun p => meanKick (seas s) J s p.1 * meanKick (seas s) J t p.2
  have one (s t) (h : OneMedium s t := by omega) := H.clusters_jointKick (seas s) s t
  --> one : ∀ (s t : ℕ), autoParam (OneMedium s t) clusters_coherent._auto_1_3 → Clusters fun A B => jointKick (seas s) J s t A B - meanKick (seas s) J s A * meanKick (seas s) J t B
  exact ((one 0 τ).combine (one 1 (1 - τ)) (bdd 1 (1 - τ)).1 (bdd 0 τ).2 fun _ _ => e ..).combine
    (one 2 2) (bdd 2 2).1 ((bdd 0 τ).2.mul (bdd 1 (1 - τ)).2)
    fun A B => (coherent_eq_sub hτ A B).trans (e ..)

/-- The terms with several quanta cluster. -/
theorem clusters_several (d d' : ℝ) (hτ : τ < 2) : Clusters (several seas J d d' τ) := by
  have p (s t) (h : OneMedium s t := by omega) : Clusters (kinship (seas s) J d d' s t) :=
    (H.clusters_jointKick _ s t).mul (.const _)
  have key {x y z} (hx : Clusters x) (hy : Clusters y) (hz : Clusters z) :
      Clusters fun A B => severalPoly (x A B) (y A B) (z A B) :=
    (((hx.add (hy.add hz)).add (hz.mul hy.isBdd)).mul hx.isBdd).add
      (((hy.add hz).mul hy.isBdd).add (hz.mul hz.isBdd))
  exact key (p 0 τ) (p 1 (1 - τ)) (p 2 2)

theorem isCorrelation_coherent (hτ : τ < 2) : IsCorrelation (coherent seas J τ) :=
  (H.clusters_coherent seas hτ).isCorrelation fun g A B =>
    (spinConnected_invariant g A B H.central hτ).2

theorem isCorrelation_several (d d' : ℝ) (hτ : τ < 2) : IsCorrelation (several seas J d d' τ) :=
  (H.clusters_several seas d d' hτ).isCorrelation
    fun g A B => (several_invariant H.central hτ A B).1 g

theorem clusters_metered (a : ℕ) (τ : Bool) :
    Clusters (meteredConnected (upAndDown (seasOf a)) (bySpins J) (J 2) true τ) :=
  Meter.exists_isClustered_metered (fermi_pos (up_sea_of_own_lt a)) (Fermi.nonneg _) H.jastrow
    ⟨H.schwartz 2 (by decide),
      fun r => congrArg _ ((H.central 2 (by decide)).2 _ _ (norm_neg r))⟩ _ τ

theorem clusters_spinConnected (a τ : ℕ) : Clusters (spinConnected (seasOf a) J τ) := by
  unfold spinConnected
  --> ⊢ Clusters fun A B => meteredConnected (upAndDown (seasOf a)) (bySpins J) (J 2) true (decide (τ = 0)) A B / ↑(fermiKernel 1 0 ^ 2)
  simpa only [div_eq_inv_mul] using (H.clusters_metered a _).mul (.const _)

theorem isCorrelation_connected : IsCorrelation (connected J) :=
  Clusters.isCorrelation (.sum fun _ => H.clusters_spinConnected ..)
    fun g A B => connected_invariant g A B H.central

/-- The Coulomb energy of all the spins is that of `connected`. -/
theorem meteredPotential_eq {K : Bool → ℝ} (hK : AreSeas K) (W : Weight Space) :
    Numerics.up_majority * Meter.meteredPotential K (bySpins J) (J 2) (fun _ => W) =
      Numerics.up_spin_share * (ν ^ 2 * (∫ r, Kick.smear W W (connected J) r / ‖r‖).re / 2) := by
  refine (hK.sum_pairs_eq
    (fun K σ τ => (∫ r, Kick.smear W W (meteredConnected K (bySpins J) (J 2) σ τ) r / ‖r‖).re / 2)
    (fun _ => Bool.rec rfl rfl) fun K τ h => ?_).trans ?_
  --> hK : AreSeas K✝;  τ : Bool;  h : K true = 0 ∨ K τ = 0
  --> ⊢ (∫ (r : Space), smear W W (meteredConnected K (bySpins J) (J 2) true τ) r / ↑‖r‖).re / 2 = 0
  · cases τ <;> obtain h | h := h <;> simp [Kick.smear, Weight.avg, meteredConnected, damped,
      kickedGamma₁, kickedGamma₂, seaMoment_empty, h]
  --> ⊢ Numerics.up_spin_share * ∑ p ∈ Finset.range Numerics.up_spin_pairs, (∫ (r : Space), smear W W (meteredConnected (upAndDown (seasOf (p / 2))) (bySpins J) (J 2) true (decide (p % 2 = 0))) r / ↑‖r‖).re / 2 = …
  unfold connected spinConnected
  --> ⊢ … = Numerics.up_spin_share * (ν ^ 2 * (∫ (r : Space), smear W W (fun A B => ∑ p ∈ Finset.range Numerics.up_spin_pairs, meteredConnected (upAndDown (seasOf (p / 2))) (bySpins J) (J 2) true (decide (p % 2 = 0)) A B / ↑(fermiKernel 1 0 ^ 2)) r / ↑‖r‖).re / 2)
  rw [Clusters.integral_smear_sum fun _ => H.clusters_metered .., Complex.div_ofReal_re,
    mul_div_cancel₀ _ (pow_pos ν_pos 2).ne', Complex.re_sum, Finset.sum_div]

end IsPairState

end Jellium.TwoSided

end Jellium.Upper.TwoSided.Clustering

section Jellium.Upper.TwoSided.Kinetic.Meter

/-!
# The series of the certificate define a state

Only the meter's uncertainty principle is a real condition. Its matrix of correlations is a square,
plus a tiny remainder that is diagonally dominant for each power of `k²`.

This file reads `Uncertainty.py`, and its results are `MeterChecks.isMeter` and
`MeterChecks.noiseKinetic_eq`.
-/

open MeasureTheory Finset Numerics Jellium.Kick Jellium.Math Jellium.Dipoles Jellium.Growth
open Jellium.Meter
open Complex (I)
open scoped Shortcuts ComplexConjugate

namespace Jellium.TwoSided.Kinetic

/-- The correlation `L` between the meter's two quadratures. -/
noncomputable abbrev meterLink : Space → ℂ := complexSeries 4

/-- The assertion of `Uncertainty.py`. -/
def MeterChecks : Prop :=
  2 * up_meter_size ≤ up_series_size 2 + 1 ∧
  (∀ s < 3, up_series_size (s + 4) = up_series_size 2 ∧
    up_series_width (s + 4) = up_series_width 2) ∧
  ∀ k < up_series_size 2, up_meter_product 0 0 k + up_meter_miss k ≤ up_dual_power 2 k ∧
    up_meter_product 1 1 k + up_meter_product 2 2 k + up_meter_miss k ≤ up_dual_power 6 k

variable {s : ℕ} {f : Space → ℝ}

theorem isEvenSchwartz_series (h : 0 < up_series_width s) : IsEvenSchwartz ((series s).eval ·) :=
  ⟨Radial.isSchwartz h, fun r => congrArg _ (Radial.eval_congr _ (norm_neg r))⟩

theorem ofReal_axisDeriv (h : IsSchwartz (f ·)) (k : Fin 3) (x : Space) :
    axisDeriv f k x = (Op.axis k).act (f ·) x :=
  (congrFun (slant_ofReal h.temperate.1 k) x).symm

/-- The series are admissible pair phases. -/
theorem isJastrow_series (hS : SeriesChecks) : IsJastrow (bySpins fun s => (series s).eval) := by
  have h (σ τ) : IsEvenSchwartz (bySpins (fun s => (series s).eval) σ τ ·) :=
    isEvenSchwartz_series (hS.2 _ (by have := hS.1; /-> σ τ : Bool;  this : 3 < up_series_count  ⊢ (if σ = τ then 0 else 1) < up_series_count -/ split <;> omega))
  have h' (σ τ k) := ((Op.axis k).isSchwartz (h σ τ).1).congr fun x =>
    (ofReal_axisDeriv (h σ τ).1 k x).symm
  --> h' : ∀ (σ τ : Bool) (k : Fin 3), IsSchwartz fun x => ↑(axisDeriv (bySpins (fun s => (series s).eval) σ τ) k x)
  exact ⟨⟨fun σ τ => contDiff_of_isSchwartz (h σ τ).1, fun σ τ r => mod_cast (h σ τ).2 r,
      fun σ τ => by simp only [bySpins, eq_comm]⟩,
    fun σ τ => (h σ τ).1.integrable.re, fun σ τ => by simpa using (h σ τ).1.bounded,
    fun σ τ k => (h' σ τ k).integrable.re, fun σ τ k => by simpa using (h' σ τ k).bounded⟩

theorem isMultiplier_weight {V : Space → ℂ} (h : IsSymbol V) :
    IsMultiplier h.weight (kernelOf (V · - 1)) :=
  ⟨h.isUnitary, isSchwartz_kernelOf h.1, fun hf hB => h.avg_weight ⟨hf.measurable, _, hB⟩⟩

/-- A matrix of rank one, plus a diagonally dominant one, obeys the uncertainty principle. -/
theorem exists_quadratures {C N a ε g : ℝ} {L l : ℂ} (hg : 0 ≤ g) (hL : ‖L - a * l‖ ≤ ε)
    (hC : a ^ 2 + ε ≤ C) (hN : ‖l‖ ^ 2 + ε ≤ N) :
    ∃ (α : ℂ) (β : ℝ), (g * C : ℝ) = α * conj α ∧ g * L = β * α ∧ β ^ 2 ≤ g * N := by
  have hε := (norm_nonneg _).trans hL
  --> hε : 0 ≤ ε
  have hC₀ : 0 ≤ C := le_trans (by positivity) hC
  have hN₀ : 0 ≤ N := le_trans (by positivity) hN
  have key : ‖g * L‖ ^ 2 ≤ g * N * (g * C) := by
    have h := pow_le_pow_left₀ (norm_nonneg _)
      (norm_le_norm_add_const_of_dist_le ((dist_eq_norm ..).trans_le hL)) 2
    --> h : ‖L‖ ^ 2 ≤ (‖↑a * l‖ + ε) ^ 2
    rw [norm_mul, Complex.norm_real, Real.norm_eq_abs] at h
    --> h : ‖L‖ ^ 2 ≤ (|a| * ‖l‖ + ε) ^ 2
    rw [← sq_abs] at hC
    --> hC : |a| ^ 2 + ε ≤ C
    rw [norm_mul, Complex.norm_of_nonneg hg]
    --> ⊢ (g * ‖L‖) ^ 2 ≤ g * N * (g * C)
    linear_combination g ^ 2 *
      (h + mul_le_mul hC hN (by positivity) hC₀ + ε * sq_nonneg (|a| - ‖l‖))
  obtain ⟨r, hr⟩ : ∃ r, g * C = r ^ 2 := ⟨_, (Real.sq_sqrt (by positivity)).symm⟩
  generalize g * L = z at *
  --> z : ℂ;  key : ‖z‖ ^ 2 ≤ g * N * (g * C)
  --> ⊢ ∃ α β, ↑(g * C) = α * (starRingEnd ℂ) α ∧ z = ↑β * α ∧ β ^ 2 ≤ g * N
  rw [hr] at key ⊢
  --> key : ‖z‖ ^ 2 ≤ g * N * r ^ 2  ⊢ ∃ α β, ↑(r ^ 2) = α * (starRingEnd ℂ) α ∧ z = ↑β * α ∧ β ^ 2 ≤ g * N
  refine ⟨r * .exp (z.arg * I), ‖z‖ / r, ?_, ?_, ?_⟩
  --> ⊢ ↑(r ^ 2) = ↑r * Complex.exp (↑z.arg * I) * (starRingEnd ℂ) (↑r * Complex.exp (↑z.arg * I))
  · rw [Complex.mul_conj', ← Complex.ofReal_pow]
    --> ⊢ ↑(r ^ 2) = ↑(‖↑r * Complex.exp (↑z.arg * I)‖ ^ 2)
    simp
  --> ⊢ z = ↑(‖z‖ / r) * (↑r * Complex.exp (↑z.arg * I))
  · rw [← mul_assoc, ← Complex.ofReal_mul, div_mul_cancel_of_imp fun h => by simpa [h] using key,
      Complex.norm_mul_exp_arg_mul_I]
  --> ⊢ (‖z‖ / r) ^ 2 ≤ g * N
  · exact (div_pow ..).trans_le (div_le_of_le_mul₀ (sq_nonneg r) (by positivity) key)

namespace MeterChecks

variable (H : MeterChecks) (hS : SeriesChecks)
include H hS

/-- The four series of the meter have the same size and the same width. -/
theorem same (s : ℕ) (h : s = 2 ∨ s = 4 ∨ s = 5 ∨ s = 6 := by omega) :
    0 < up_series_width s ∧
    up_series_size s = up_series_size 2 ∧ up_series_width s = up_series_width 2 := by
  refine (and_iff_right_of_imp fun e => e.2 ▸ hS.2 2 (by have := hS.1; omega)).2 ?_
  --> ⊢ up_series_size s = up_series_size 2 ∧ up_series_width s = up_series_width 2
  obtain rfl | rfl | rfl | rfl := h
  --> ⊢ up_series_size 2 = up_series_size 2 ∧ up_series_width 2 = up_series_width 2
  exacts [⟨rfl, rfl⟩, H.2.1 0 (by simp), H.2.1 1 (by simp), H.2.1 2 (by simp)]

/-- The noises obey the uncertainty principle, so the meter has such a state. -/
theorem isMeter : IsMeter (series 2).eval meterLink (series 6).eval := by
  have S (s h) := isEvenSchwartz_series (H.same hS s h).1
  --> S : ∀ (s : ℕ), s = 2 ∨ s = 4 ∨ s = 5 ∨ s = 6 → IsEvenSchwartz fun x => ↑((series s).eval x)
  obtain ⟨re, re_even⟩ := S 4 (by simp)
  --> re : IsSchwartz fun x => ↑((series 4).eval x)
  --> re_even : ∀ (r : Space), ↑((series 4).eval (-r)) = ↑((series 4).eval r)
  obtain ⟨im, im_even⟩ := S 5 (by simp)
  --> im : IsSchwartz fun x => ↑((series 5).eval x)
  --> im_even : ∀ (r : Space), ↑((series 5).eval (-r)) = ↑((series 5).eval r)
  refine ⟨S 2 (by simp),
    ⟨re.add (im.const_mul I), fun r => by simp only [complexSeries, re_even, im_even]⟩,
    S 6 (by simp), fun q => ?_⟩
  -- At one wave number, all four transforms are the same Gaussian times polynomials in `t ≥ 0`.
  --> q : Space
  --> ⊢ ∃ α β, hat (fun x => ↑((series 2).eval x)) q = α * (starRingEnd ℂ) α ∧ hat meterLink q = ↑β * α ∧ β ^ 2 ≤ (hat (fun x => ↑((series 6).eval x)) q).re
  obtain ⟨t, ht, e⟩ : ∃ t, 0 ≤ t ∧ ‖q‖ ^ 2 / (up_series_width 2)⁻¹ ^ 2 = t :=
    ⟨_, by positivity, rfl⟩
  let g := √(2 * Real.pi * up_series_width 2 ^ 2) ^ 3 * Real.exp (-t / 2)
  let poly (c : ℕ → ℝ) := ∑ k ∈ range (up_series_size 2), c k * t ^ k
  let a (i) := ∑ k ∈ range up_meter_size, up_meter_factor i k * t ^ k
  have dual (s) (h : s = 2 ∨ s = 4 ∨ s = 5 ∨ s = 6) :
      hat ((series s).eval ·) q = (g * poly (up_dual_power s) : ℝ) := by
    rw [Radial.hat_eval (H.same hS s).1, Radial.ofReal_eval, ← Complex.ofReal_pow, ofSq_eq_sum]
    --> ⊢ ↑((∑ k ∈ range (series s).dual.size, (∑ n ∈ range (series s).dual.size, (series s).dual.coeff n * up_laguerre_power n k) * (‖q‖ ^ 2 / (series s).dual.width ^ 2) ^ k) * Real.exp (-(‖q‖ ^ 2 / (series s).dual.width ^ 2) / 2)) = ↑(g * poly (up_dual_power s))
    simp only [Radial.dual, series, (H.same hS s).2, e, mul_assoc, ← mul_sum, g, poly,
      up_dual_power, mul_comm (Real.exp _)]
  have product (i j) : a i * a j = poly (up_meter_product i j) := by
    simp only [poly, up_meter_product, sum_mul, sum_comm (s := range (up_series_size 2))]
    --> ⊢ a i * a j = ∑ x ∈ range up_meter_size, ∑ y ∈ range up_meter_size, ∑ x_1 ∈ range (up_series_size 2), (if x + y = x_1 then up_meter_factor i x * up_meter_factor j y else 0) * t ^ x_1
    refine (sum_mul_sum ..).trans (sum_congr rfl fun m hm => sum_congr rfl fun n hn => ?_)
    --> m : ℕ;  hm : m ∈ range up_meter_size;  n : ℕ;  hn : n ∈ range up_meter_size
    --> ⊢ up_meter_factor i m * t ^ m * (up_meter_factor j n * t ^ n) = ∑ x ∈ range (up_series_size 2), (if m + n = x then up_meter_factor i m * up_meter_factor j n else 0) * t ^ x
    simp only [ite_zero_mul, sum_ite_eq, mem_range] at hm hn ⊢
    --> hm : m < up_meter_size;  hn : n < up_meter_size
    --> ⊢ … = if m + n < up_series_size 2 then … * t ^ (m + n) else 0
    rw [ite_eq_left (by have := H.1; omega), pow_add, mul_mul_mul_comm]
  have add (c d) : poly c + poly d = poly fun k => c k + d k := by
    simp only [poly, add_mul, sum_add_distrib]
  -- So it is enough to compare their coefficients.
  have mono {c d : ℕ → ℝ} (h : ∀ k < up_series_size 2, c k ≤ d k) : poly c ≤ poly d :=
    sum_le_sum fun k hk => mul_le_mul_of_nonneg_right (h k (mem_range.1 hk)) (by positivity)
  have dist (c d) : |poly c - poly d| ≤ poly fun k => |c k - d k| := by
    rw [← sum_sub_distrib]
    --> ⊢ |∑ x ∈ range (up_series_size 2), (c x * t ^ x - d x * t ^ x)| ≤ poly fun k => |c k - d k|
    exact (abs_sum_le_sum_abs ..).trans_eq
      (sum_congr rfl fun k _ => by rw [← sub_mul, abs_mul, abs_pow, abs_of_nonneg ht])
  have link : hat meterLink q = g * ⟨poly (up_dual_power 4), poly (up_dual_power 5)⟩ := by
    refine (hat_add re.integrable (im.integrable.const_mul I) q).trans ?_
    --> ⊢ hat (fun x => ↑((series 4).eval x)) q + hat (fun x => I * ↑((series 5).eval x)) q = …
    rw [hat_const_mul, dual 4 (by simp), dual 5 (by simp), Complex.mk_eq_add_mul_I]
    --> ⊢ ↑(g * poly (up_dual_power 4)) + I * ↑(g * poly (up_dual_power 5)) = ↑g * (↑(poly (up_dual_power 4)) + ↑(poly (up_dual_power 5)) * I)
    push_cast
    --> ⊢ ↑g * ↑(poly (up_dual_power 4)) + I * (↑g * ↑(poly (up_dual_power 5))) = …
    ring
  rw [dual 2 (by simp), dual 6 (by simp), link]
  -- The certificate supplies a square root of their matrix, and the diagonal pays for its error.
  --> ⊢ ∃ α β, ↑(g * poly (up_dual_power 2)) = α * (starRingEnd ℂ) α ∧ ↑g * { re := poly (up_dual_power 4), im := poly (up_dual_power 5) } = ↑β * α ∧ β ^ 2 ≤ (↑(g * poly (up_dual_power 6))).re
  refine exists_quadratures (a := a 0) (l := ⟨a 1, a 2⟩) (ε := poly up_meter_miss) (by positivity)
    ((Complex.norm_le_abs_re_add_abs_im _).trans ?_) ?_ ?_
  --> ⊢ |(… - ↑(a 0) * { re := a 1, im := a 2 }).re| + |({ re := poly (up_dual_power 4), im := poly (up_dual_power 5) } - ↑(a 0) * { re := a 1, im := a 2 }).im| ≤ poly up_meter_miss
  · simp only [Complex.sub_re, Complex.sub_im, Complex.re_ofReal_mul, Complex.im_ofReal_mul,
      product]
    --> ⊢ |poly (up_dual_power 4) - poly (up_meter_product 0 1)| + |poly (up_dual_power 5) - poly (up_meter_product 0 2)| ≤ poly up_meter_miss
    exact (add_le_add (dist ..) (dist ..)).trans_eq (add ..)
  --> ⊢ a 0 ^ 2 + poly up_meter_miss ≤ poly (up_dual_power 2)
  · rw [sq, product, add]
    --> ⊢ (poly fun k => up_meter_product 0 0 k + up_meter_miss k) ≤ poly (up_dual_power 2)
    exact mono fun k hk => (H.2.2 k hk).1
  --> ⊢ ‖{ re := a 1, im := a 2 }‖ ^ 2 + poly up_meter_miss ≤ poly (up_dual_power 6)
  · rw [Complex.sq_norm, Complex.normSq_mk, product, product, add, add]
    --> ⊢ (poly fun k => up_meter_product 1 1 k + up_meter_product 2 2 k + up_meter_miss k) ≤ poly (up_dual_power 6)
    exact mono fun k hk => (H.2.2 k hk).2

/-- The noise is a covariance. -/
theorem dual_nonneg (k : Space) : 0 ≤ (series 2).dual.eval k := by
  obtain ⟨α, -, h, -⟩ := (H.isMeter hS).uncertainty k
  --> α : ℂ;  h : hat (fun x => ↑((series 2).eval x)) k = α * (starRingEnd ℂ) α
  rw [Radial.hat_eval (H.same hS 2).1, Complex.mul_conj, Complex.ofReal_inj] at h
  --> h : (series 2).dual.eval k = Complex.normSq α
  exact h ▸ α.normSq_nonneg

/-- The checker computes the heating by the noise exactly. -/
theorem noiseKinetic_eq :
    noiseKinetic (series 2).eval meterLink (series 6).eval = up_noise_kinetic := by
  have key {s} (h : 0 < up_series_width s) :
      Op.laplace.act ((series s).eval ·) 0 = (6 * up_derived_at 1 s 0 : ℝ) := by
    simp [act_series _ h, jet_ofSpace, ← up_derived_at_norm_sq]
  have link : Op.laplace.act meterLink 0 = _ :=
    congrFun (Op.laplace.act_add_mul
      (Radial.isSchwartz (H.same hS 4).1) (Radial.isSchwartz (H.same hS 5).1) I) 0
  --> link : Op.laplace.act meterLink 0 = Op.laplace.act (fun x => ↑((series 4).eval x)) 0 + I * Op.laplace.act (fun x => ↑((series (4 + 1)).eval x)) 0
  have laplace (f) : ∑ k, slant k (slant k f) 0 = Op.laplace.act f 0 := rfl
  simp only [noiseKinetic, sum_add_distrib, ← mul_sum, ← Complex.re_sum, ← Complex.im_sum, laplace,
    link, key (H.same hS 2).1, key (H.same hS 4).1, key (H.same hS 5).1, key (H.same hS 6).1,
    Complex.add_im, Complex.I_mul_im, Complex.ofReal_re, Complex.ofReal_im, up_noise_kinetic]
  --> ⊢ -(6 * up_derived_at 1 2 0 + 6 * up_derived_at 1 6 0 + 2 * (0 + 6 * up_derived_at 1 5 0)) / 2 = -3 * (up_derived_at 1 2 0 + up_derived_at 1 6 0 + 2 * up_derived_at 1 5 0)
  ring

end MeterChecks

end Jellium.TwoSided.Kinetic

end Jellium.Upper.TwoSided.Kinetic.Meter

section Jellium.Upper.TwoSided.Kinship

/-!
# A priori bounds on the terms with several quanta

They are a polynomial in the means of two kicks, which are entire in the ends of the dipoles. And
they fall like the square of the overlap of the two fields.

`Kin.py` computes these bounds.
-/

open MeasureTheory Finset Real Numerics Jellium.Kick Jellium.Math Jellium.Growth Jellium.Dipoles
open scoped Shortcuts ComplexOrder

namespace Jellium.TwoSided

/-- What we know about the kicks of dipole number `a`, once it is solved. -/
structure IsMild (a : ℕ) : Prop where
  hole : HasHole (seasOf a 0) seriesFun (upright (up_dipole_length a)) (up_solved_inverse a)
    (up_solved_entry a) (up_solved_dressing a)
  gentle : ∀ s < 2, IsGentle (seasOf a s) (dipoleKick (seriesFun s) (upright (up_dipole_length a)))
    (up_amplitude a s)
  weak : ∀ s < 2, up_amplitude a s < 1
  pairs : ∀ s < 2,
    HSLe (amplitude (seasOf a s) (dipoleKick (seriesFun s) (upright (up_dipole_length a))))
      √(up_pairs a s)
  field : ∀ s < 2, OuterNormLe volume
    (‖dipoleKick (seriesFun s) (upright (up_dipole_length a)) · - 1‖) (up_kick_norm a s)
  mean : ∀ s < 3,
    up_mean_kick a s ∈ Set.Ioc 0 ‖meanKick (seasOf a s) seriesFun s (upright (up_dipole_length a))‖

/-- The kick `J s` of dipole number `a` and the kick `J t` of number `b` act on the same medium. -/
structure SameMedium (a s b t : ℕ) : Prop where
  one : OneMedium s t
  sea : t < 2 → seasOf b t = seasOf a s

/-- The three media that two dipoles share. -/
theorem _root_.Jellium.Dipoles.RelativeSpin.media {a b τ : ℕ}
    (h : RelativeSpin (seasOf a) (seasOf b) τ) :
    SameMedium a 0 b τ ∧ SameMedium a 1 b (1 - τ) ∧ SameMedium a 2 b 2 :=
  have ⟨_, own, other⟩ := h.symm
  ⟨⟨by omega, fun _ => own.symm⟩, ⟨by omega, fun _ => other.symm⟩, by decide, by omega⟩

/-- The terms with `several` quanta, for the dipoles number `a` and `b`. -/
noncomputable abbrev severalOf (a b : ℕ) : ℕ → Dipole → Dipole → ℂ :=
  several (seasOf a) seriesFun (up_dipole_length a) (up_dipole_length b)

/-- `jointKick`, for complex ends. -/
noncomputable def complexJoint (kF : Fermi) (s t : ℕ) (A B : ComplexEnds) : ℂ :=
  if s < 2 then seaDet kF fun z => complexKick (seriesExt s) A z * complexKick (seriesExt t) B z
  else .exp (logDamping (seriesExt 2) A B)

/-- `severalOf`, for complex ends. -/
noncomputable def complexSeveral (a b τ : ℕ) (A B : ComplexEnds) : ℂ :=
  let p (s t : ℕ) := (meanKick (seasOf a s) seriesFun s (upright (up_dipole_length a)) *
      meanKick (seasOf a s) seriesFun t (upright (up_dipole_length b)))⁻¹ *
    complexJoint (seasOf a s) s t A B - 1
  severalPoly (p 0 τ) (p 1 (1 - τ)) (p 2 2)

section General

variable {x y z : ℂ} {a b c : ℝ}

theorem norm_severalPoly_sub_one_le (hx : ‖x‖ ≤ a) (hy : ‖y‖ ≤ b) (hz : ‖z‖ ≤ c) :
    ‖severalPoly (x - 1) (y - 1) (z - 1)‖ ≤
      a * b * c + (a * (a + 3) + b * (b + 3) + c * (c + 3)) + 5 :=
  have one {x : ℂ} {a} (h : ‖x‖ ≤ a) :=
    norm_mul_le_of_le h (norm_sub_le_of_le h (Complex.norm_ofNat 3).le)
  le_of_eq_of_le (congrArg _ (by rw [severalPoly]; ring)) <|
    norm_add_le_of_le (norm_add_le_of_le (norm_mul_le_of_le (norm_mul_le_of_le hx hy) hz)
      (norm_add_le_of_le (norm_add_le_of_le (one hx) (one hy)) (one hz))) (Complex.norm_ofNat 5).le

theorem norm_severalPoly_le (hz : ‖z‖ ≤ c) :
    ‖severalPoly x y z‖ ≤ (2 + c) * (‖x‖ ^ 2 + ‖y‖ ^ 2 + ‖z‖ ^ 2) := by
  grw [severalPoly, norm_add_le, norm_add_le, norm_mul, norm_mul, norm_mul, norm_add_le,
    norm_add_le, norm_add_le, norm_mul, ← hz]
  --> ⊢ ‖x‖ * (‖x‖ + (‖y‖ + ‖z‖) + ‖y‖ * ‖z‖) + (‖y‖ * (‖y‖ + ‖z‖) + ‖z‖ * ‖z‖) ≤ (2 + ‖z‖) * (‖x‖ ^ 2 + ‖y‖ ^ 2 + ‖z‖ ^ 2)
  have : 0 ≤ (‖x‖ - ‖y‖) ^ 2 + (‖x‖ - ‖z‖) ^ 2 + (‖y‖ - ‖z‖) ^ 2 +
      ‖z‖ * ((‖x‖ - ‖y‖) ^ 2 + ‖x‖ ^ 2 + ‖y‖ ^ 2 + 2 * ‖z‖ ^ 2) := by positivity
  linear_combination this / 2

/-- Minkowski's inequality in `L⁴`. -/
theorem _root_.Jellium.Math.OuterNormLe.sq_add {μ : Measure Space} {f g : Space → ℝ} {F : Space → ℂ}
    (hf : OuterNormLe μ (f · ^ 2) a) (hg : OuterNormLe μ (g · ^ 2) b) (h : ∀ r, ‖F r‖ ≤ f r + g r) :
    OuterNormLe μ (‖F ·‖ ^ 2) ((√a + √b) ^ 2) :=
  (hf.sqrt_add_mul hg hf hg).of_le fun r =>
    (sq _).trans_le <| mul_self_le_mul_self (norm_nonneg _)
      ((h r).trans (add_le_add (le_sqrt_of_sq_le le_rfl) (le_sqrt_of_sq_le le_rfl)))

end General

variable (H : StripChecks) (hC : NoiseChecks) {a b s t τ i : ℕ} {ℓ ℓ' : ℝ}
  (ha : IsMild a) (hb : IsMild b)

include ha hb in
theorem IsMild.means (h : SameMedium a s b t) :
    up_mean_kick a s ∈
      Set.Ioc 0 ‖meanKick (seasOf a s) seriesFun s (upright (up_dipole_length a))‖ ∧
    up_mean_kick b t ∈
      Set.Ioc 0 ‖meanKick (seasOf a s) seriesFun t (upright (up_dipole_length b))‖ :=
  have := h.one
  ⟨ha.mean s (by omega), meanKick_congr h.sea ▸ hb.mean t (by omega)⟩

include ha hb in
theorem IsMild.scale (h : SameMedium a s b t) :
    let z := meanKick (seasOf a s) seriesFun s (upright (up_dipole_length a)) *
      meanKick (seasOf a s) seriesFun t (upright (up_dipole_length b))
    z ≠ 0 ∧ ‖z⁻¹‖ ≤ up_kin_scale a s b t := by
  obtain ⟨⟨p, le⟩, p', le'⟩ := ha.means hb h
  --> p : 0 < up_mean_kick a s
  --> le : up_mean_kick a s ≤ ‖meanKick (seasOf a s) seriesFun s (upright (up_dipole_length a))‖
  --> p' : 0 < up_mean_kick b t
  --> le' : up_mean_kick b t ≤ ‖meanKick (seasOf a s) seriesFun t (upright (up_dipole_length b))‖
  have low := (mul_le_mul le le' p'.le (norm_nonneg _)).trans (norm_mul ..).ge
  --> low : up_mean_kick a s * up_mean_kick b t ≤ ‖meanKick (seasOf a s) seriesFun s (upright (up_dipole_length a)) * meanKick (seasOf a s) seriesFun t (upright (up_dipole_length b))‖
  exact ⟨norm_pos_iff.1 ((mul_pos p p').trans_le low), by
    --> ⊢ ‖(… * …)⁻¹‖ ≤ up_kin_scale a s b t
    rw [norm_inv, ← one_div]; /-> ⊢ 1 / ‖… * …‖ ≤ up_kin_scale a s b t -/ exact one_div_le_one_div_of_le (mul_pos p p') low⟩

include H

/-- The mean of two kicks is an entire function of the four ends. -/
theorem complexJoint_spec (kF : Fermi) (s t : ℕ) (h : OneMedium s t := by omega) :
    Differentiable ℂ (fun p : ComplexEnds × ComplexEnds => complexJoint kF s t p.1 p.2) ∧
    ∀ A B, complexJoint kF s t (ofDipole A) (ofDipole B) = jointKick kF seriesFun s t A B := by
  have hf (s) (hs : s < 3 := by omega) := continues_series H.hasCells s hs
  --> hf : ∀ (s : ℕ), autoParam (s < 3) complexJoint_spec._auto_1_1 → Continues (seriesExt s) (series s).eval
  unfold complexJoint jointKick
  split_ifs
  --> h✝ : s < 2
  --> ⊢ (Differentiable ℂ fun p => seaDet ↑kF fun z => complexKick (seriesExt s) p.1 z * complexKick (seriesExt t) p.2 z) ∧ ∀ (A B : Space × Space), (seaDet ↑kF fun z => complexKick (seriesExt s) (ofDipole A) z * complexKick (seriesExt t) (ofDipole B) z) = seaDet ↑kF fun z => dipoleKick (seriesFun s) A z * dipoleKick (seriesFun t) B z
  · exact ⟨differentiable_seaDet ((hf s).kick_mul (hf t)),
      fun _ _ => by rw [(hf s).kick_ofDipole, (hf t).kick_ofDipole]⟩
  --> h✝ : ¬s < 2
  --> ⊢ (Differentiable ℂ fun p => Complex.exp (logDamping (seriesExt 2) p.1 p.2)) ∧ ∀ (A B : Space × Space), Complex.exp (logDamping (seriesExt 2) (ofDipole A) (ofDipole B)) = ↑(rexp (-noise (seriesFun 2) A A / 2 + -noise (seriesFun 2) B B / 2 + -noise (seriesFun 2) A B))
  · exact ⟨by simp only [logDamping, complexNoise, div_eq_mul_inv]; /-> ⊢ Differentiable ℂ fun p => Complex.exp (-(seriesExt 2 (p.1.1 - p.1.1) - seriesExt 2 (p.1.1 - p.1.2) - seriesExt 2 (p.1.2 - p.1.1) + seriesExt 2 (p.1.2 - p.1.2)) * 2⁻¹ + -(seriesExt 2 (p.2.1 - p.2.1) - seriesExt 2 (p.2.1 - p.2.2) - seriesExt 2 (p.2.2 - p.2.1) + seriesExt 2 (p.2.2 - p.2.2)) * 2⁻¹ + -(seriesExt 2 (p.1.1 - p.2.1) - seriesExt 2 (p.1.1 - p.2.2) - seriesExt 2 (p.1.2 - p.2.1) + seriesExt 2 (p.1.2 - p.2.2))) -/ fun_prop,
      fun _ _ => by push_cast [logDamping, (hf 2).noise_ofDipole]; /-> x✝¹ x✝ : Space × Space  ⊢ Complex.exp (-↑(noise (series 2).eval x✝¹ x✝¹) / 2 + -↑(noise (series 2).eval x✝ x✝) / 2 + -↑(noise (series 2).eval x✝¹ x✝)) = Complex.exp (-↑(noise (seriesFun 2) x✝¹ x✝¹) / 2 + -↑(noise (seriesFun 2) x✝ x✝) / 2 + -↑(noise (seriesFun 2) x✝¹ x✝)) -/ rfl⟩

theorem differentiable_complexSeveral (hτ : τ < 2) :
    Differentiable ℂ fun p : ComplexEnds × ComplexEnds => complexSeveral a b τ p.1 p.2 := by
  have key : Differentiable ℂ fun p : ℂ × ℂ × ℂ => severalPoly p.1 p.2.1 p.2.2 := by
    unfold severalPoly; /-> ⊢ Differentiable ℂ fun p => p.1 * (p.1 + (p.2.1 + p.2.2) + p.2.1 * p.2.2) + (p.2.1 * (p.2.1 + p.2.2) + p.2.2 * p.2.2) -/ fun_prop
  have p {c} (s t) (h : OneMedium s t := by omega) :=
    ((complexJoint_spec H (seasOf a s) s t).1.const_mul c).sub_const 1
  --> p : ∀ {c : ℂ} (s t : ℕ), autoParam (OneMedium s t) differentiable_complexSeveral._auto_1_1 → Differentiable ℂ fun y => c * complexJoint (seasOf a s) s t y.1 y.2 - 1
  exact key.comp ((p 0 τ).prodMk ((p 1 (1 - τ)).prodMk (p 2 2)))

/-- The terms with several quanta are continuous in the dipoles. -/
theorem continuous_several (hτ : τ < 2) :
    Continuous fun p : Dipole × Dipole => severalOf a b τ p.1 p.2 := by
  have joint {kF} (s t) (h : OneMedium s t) {A B : Dipole × Dipole → Dipole} (hA : Continuous A)
      (hB : Continuous B) : Continuous fun p => jointKick kF seriesFun s t (A p) (B p) := by
    simp only [← (complexJoint_spec H kF s t).2, ofDipole]
    --> ⊢ Continuous fun p => complexJoint kF s t (ofSpace (A p).1, ofSpace (A p).2) (ofSpace (B p).1, ofSpace (B p).2)
    exact (complexJoint_spec H kF s t).1.continuous.comp₂ (by fun_prop) (by fun_prop)
  have p {d d'} (s t) (h : OneMedium s t := by omega) :
      Continuous fun p : Dipole × Dipole => kinship (seasOf a s) seriesFun d d' s t p.1 p.2 :=
    ((joint s t h continuous_fst continuous_snd).sub
      (.mul ((joint s t h continuous_fst continuous_const).congr fun _ => jointKick_point 0)
        ((joint t s (by omega) continuous_snd continuous_const).congr
          fun _ => jointKick_point 0))).const_mul _
  have key : Continuous fun p : ℂ × ℂ × ℂ => severalPoly p.1 p.2.1 p.2.2 := by
    unfold severalPoly; /-> ⊢ Continuous fun p => p.1 * (p.1 + (p.2.1 + p.2.2) + p.2.1 * p.2.2) + (p.2.1 * (p.2.1 + p.2.2) + p.2.2 * p.2.2) -/ fun_prop
  exact key.comp₃ (p 0 τ) (p 1 (1 - τ)) (p 2 2)

include hC in
/-- The series of the certificate define a state. -/
theorem StripChecks.isPairState : IsPairState seriesFun :=
  ⟨isCentral_series H.hasCells, fun s _ => Radial.isSchwartz (H.hasCells s (by omega)).width,
    Kinetic.isJastrow_series H.series, fun k => (Complex.zero_le_real.2 (hC k)).trans_eq
      (Radial.hat_eval (H.hasCells 2 (by omega)).width k).symm⟩

include ha hb

/-- The value on real dipoles. -/
theorem complexSeveral_ofDipole (hτ : RelativeSpin (seasOf a) (seasOf b) τ) {A B : Dipole}
    (hA : HasLength A (up_dipole_length a)) (hB : HasLength B (up_dipole_length b)) :
    complexSeveral a b τ (ofDipole A) (ofDipole B) = severalOf a b τ A B := by
  have hJ := isCentral_series H.hasCells
  --> hJ : ∀ s < 3, IsCentral (seriesFun s)
  obtain ⟨_, _, _, _⟩ := And.intro hτ.lt hτ.media
  --> left✝² : τ < 2;  left✝¹ : SameMedium a 0 b τ;  left✝ : SameMedium a 1 b (1 - τ)
  --> right✝ : SameMedium a 2 b 2
  simp (disch := first | assumption | omega) only [complexSeveral, several, kinship, mul_sub,
    hA.meanKick_eq hJ, hB.meanKick_eq hJ, fun kF s t h => (complexJoint_spec H kF s t h).2,
    fun s t (h : SameMedium a s b t) => inv_mul_cancel₀ (ha.scale hb h).1]

include hC

/-- **The growth of the terms with several quanta**, for complex ends. -/
theorem norm_complexSeveral_le {A B : ComplexEnds} {p : ℕ} (hp : p < up_spin_pairs)
    (first : seasOf a = seasOf (p / 2))
    (second : seasOf b = seasOf (up_sea_of p)) (hi : i < up_strips)
    (hA : EndsInStrip (up_strip_width i 0) A) (hB : EndsInStrip (up_strip_width i 1) B) :
    ‖complexSeveral a b (p % 2) A B‖ ≤ up_several_growth i p a b := by
  have S := H.strips i hi
  --> S : IsStrip i
  have joint {s t} :
      SameMedium a s b t → ‖complexJoint (seasOf a s) s t A B‖ ≤ up_medium_growth i p s t := by
    rw [complexJoint, up_medium_growth]
    --> ⊢ SameMedium a s b t → ‖if s < 2 then seaDet ↑(seasOf a s) fun z => complexKick (seriesExt s) A z * complexKick (seriesExt t) B z else Complex.exp (logDamping (seriesExt 2) A B)‖ ≤ rexp (if s < 2 ∧ t < 2 then up_strip_cost i p s t 0 else up_strip_noise i)
    rintro ⟨h | ⟨rfl, rfl⟩, same⟩
    --> same : t < 2 → seasOf b t = seasOf a s;  h : s < 2 ∧ t < 2
    · have other := S.biases H.hasCells H.costs hi one_lt_two (spins_lt hp).2 t h.2
      --> other : Biases (seasOf (up_sea_of p) t) (seriesExt t) (up_strip_width i 1) (up_strip_weight i 1) (up_side_cost i 1 (2 * up_sea_of p + t))
      rw [← second, same h.2, first] at other
      --> other : Biases (seasOf (p / 2) s) (seriesExt t) (up_strip_width i 1) (up_strip_weight i 1) …
      rw [ite_eq_left h.1, ite_eq_left h, first]
      --> ⊢ ‖seaDet ↑(seasOf (p / 2) s) …‖ ≤ rexp (up_strip_cost i p s t 0)
      exact ((S.biases H.hasCells H.costs hi two_pos (spins_lt hp).1 s h.1).moments_le other
        S.weights hA hB).1
    --> same : 2 < 2 → seasOf b 2 = seasOf a 2
    --> ⊢ ‖if 2 < 2 then seaDet ↑(seasOf a 2) fun z => complexKick (seriesExt 2) A z * complexKick (seriesExt 2) B z else …‖ ≤ rexp (if 2 < 2 ∧ 2 < 2 then up_strip_cost i p 2 2 0 else up_strip_noise i)
    simpa [Complex.norm_exp] using S.logDamping_le H.hasCells hA hB hC
  have ratio {s t} (h : SameMedium a s b t) := norm_mul_le_of_le (ha.scale hb h).2 (joint h)
  --> ratio : ∀ {s t : ℕ}, SameMedium a s b t → ‖(meanKick (seasOf a s) seriesFun s (upright (up_dipole_length a)) * meanKick (seasOf a s) seriesFun t (upright (up_dipole_length b)))⁻¹ * complexJoint (seasOf a s) s t A B‖ ≤ up_kin_scale a s b t * up_medium_growth i p s t
  obtain ⟨own, other, meter⟩ := RelativeSpin.media (first ▸ second ▸ relativeSpin_pair hp)
  --> own : SameMedium a 0 b (p % 2);  other : SameMedium a 1 b (1 - p % 2);  meter : SameMedium a 2 b 2
  exact norm_severalPoly_sub_one_le (ratio own) (ratio other) (ratio meter)

/-- **The size of the terms with several quanta**, as a kernel. -/
theorem factors_several (hτ : RelativeSpin (seasOf a) (seasOf b) τ)
    {X : Type} [MeasurableSpace X] {α β : X → Dipole} (hα : Measurable α)
    (hβ : Measurable β) (hA : ∀ x, HasLength (α x) (up_dipole_length a))
    (hB : ∀ x, HasLength (β x) (up_dipole_length b)) :
    Factors (fun x y => severalOf a b τ (α x) (β y)) (up_several_size a b τ) ∧
    ∀ x y,
      ‖kinship (seasOf a 2) seriesFun (up_dipole_length a) (up_dipole_length b) 2 2 (α x) (β y)‖ ≤
        up_kin_size a 2 b 2 :=
  have p {s t} (h : SameMedium a s b t) :=
    (ha.means hb h).elim ((H.isPairState hC).factors_kinship _ hα hβ hA hB h.one)
  have ⟨own, other, meter⟩ := hτ.media
  ⟨(p own).severalPoly (p other) (p meter), (p meter).norm_le⟩

variable {A B : Dipole} (hA : ∀ r, HasLength (r + A.1, r + A.2) (up_dipole_length a))
  (hB : HasLength B (up_dipole_length b)) (fA : Fits A ℓ |up_dipole_length a|)
  (fB : Fits B ℓ' |up_dipole_length b|)
include hA hB fA fB

/-- The `L²` tails of the squared kinship. The meter links two dipoles directly. A sea links them
where their kicks overlap, and through its exchange hole. -/
theorem decays_kinship (h : SameMedium a s b t) :
    FallsOff (fun r => ‖kinship (seasOf a s) seriesFun (up_dipole_length a) (up_dipole_length b) s t
        (r + A.1, r + A.2) B‖ ^ 2)
      (ℓ + ℓ') (up_kin_decay · a s b t) := fun gap => by
  --> ⊢ OuterNormLe (volume.restrict (beyond (ℓ + ℓ') gap)) (fun r => ‖kinship (seasOf a s) seriesFun (up_dipole_length a) (up_dipole_length b) s t (r + A.1, r + A.2) B‖ ^ 2) ((fun x => up_kin_decay x a s b t) gap)
  have T := H.tapers
  --> T : TaperChecks
  have P := H.isPairState hC
  --> P : IsPairState seriesFun
  have C (s) (hs : s < 4 := by omega) := H.hasCells s hs
  --> C : ∀ (s : ℕ), autoParam (s < 4) decays_kinship._auto_1_1 → HasCells s
  have square (w) := (taper w).decays T.fineness two_ne_zero
  --> square : ∀ (w : ℕ), FallsOff (fun x => (taper w).eval (1 / ↑up_taper_fineness) x ^ 2) 0 fun n => √(((taper w).pow (2 * 2)).mass (1 / ↑up_taper_fineness) (n * up_taper_fineness))
  refine (OuterNormLe.const_mul ?_ (sq_nonneg _)).of_le fun r =>
    (pow_le_pow_left₀ (norm_nonneg _) (norm_mul_le_of_le (ha.scale hb h).2 le_rfl) 2).trans_eq
      (mul_pow ..)
  obtain ⟨⟨hs, ht⟩ | ⟨rfl, rfl⟩, same⟩ := h
  swap
  --> same : 2 < 2 → seasOf b 2 = seasOf a 2  ⊢ (long)
  · obtain ⟨ω, hω, blurs⟩ := fB.blurs (s := 2) fun _ => (abs_abs _).le
    --> ω : Space;  hω : ‖ω‖ = 1
    --> blurs : Blurs (fun x => |(series 2).eval (x - B.1) - (series 2).eval (x - B.2)|) |up_dipole_length b| ℓ' fun x => |incline 2 ω x|
    --> ⊢ (long)
    have one {x} (hx : ‖x‖ ≤ ℓ) := add_comm ℓ' ℓ ▸
      ((blurs.pow 2).decays ((T.swivels (C 2) (by decide) 2).decays (square _) hω)).add_const hx gap
    --> one : ∀ {x : Space}, ‖x‖ ≤ ℓ → OuterNormLe (volume.restrict (beyond (ℓ + ℓ') gap)) (fun r => |(series 2).eval (r + x - B.1) - (series 2).eval (r + x - B.2)| ^ 2) (|up_dipole_length b| ^ 2 * (up_swivel 2 * √(((taper (2 + 1)).pow (2 * 2)).mass (1 / ↑up_taper_fineness) (gap * up_taper_fineness))))
    --> ⊢ (long)
    exact (one fA.1).sq_add (one fA.2.1) fun _ => P.norm_meter_le ..
  --> same : t < 2 → seasOf b t = seasOf a s;  hs : s < 2;  ht : t < 2  ⊢ (long)
  have overlap {φ w} (hφ : Blurs φ |up_dipole_length b| ℓ' (taperFun w)) (hw : w < 8) (n) :=
    ((((T.blurs_seen (C s) hs (p := 1) (by decide) fA hφ hw).pow 2).decays (square _)).neg
        gap).const_mul (sq_nonneg (up_kin_factor a s b t n))
      |>.of_le fun _ => (mul_pow ..).le
  obtain ⟨ω, hω, field⟩ := fB.blurs_kick t
  --> ω : Space;  hω : ‖ω‖ = 1
  --> field : Blurs (fun x => ‖dipoleKick (series t).eval B x - 1‖) |up_dipole_length b| ℓ' fun x => |incline t ω x|
  --> ⊢ (long)
  have hole := T.blurs_seen (C t) ht (p := 1) (by decide) fB
    (T.blurs_free (n := 2 * a + s)) (by decide)
  --> hole : Blurs (fun r => seen 1 (dipoleKick (series t).eval B) fun z => freeHoleDensity (↑(seaOf (2 * a + s))) (z - r)) (|up_dipole_length b| ^ 1 * 1) (ℓ' + 0) (taperFun (up_taper_seen t 1 0))
  --> ⊢ (long)
  have slope := T.abs_incline_le (C t) (by omega) hω 1
  --> slope : ∀ (z : Space), |incline t ω z| ^ 1 ≤ taperFun (t + 1) z ^ 1  ⊢ (long)
  simp only [pow_one, mul_one, add_zero] at overlap hole slope
  --> hole : Blurs … |up_dipole_length b| ℓ' (taperFun (up_taper_seen t 1 0))
  --> slope : ∀ (z : Space), |incline t ω z| ≤ taperFun (t + 1) z  ⊢ (long)
  simp only [jointKick, meanKick, ite_eq_left hs, ite_eq_left ht]
  refine (overlap (field.mono slope) (by omega) 0).sq_add
    (overlap hole (by rw [up_taper_seen]; omega) 1) fun r => ?_
  --> r : Space  ⊢ (long)
  have swing {s d} (hs : s < 2) {A : Dipole} (h : ‖A.1 - A.2‖ ≤ d) (z) :
      ‖dipoleKick (seriesFun s) A z - 1‖ ≤ up_swing s d :=
    (norm_cis_sub_one_le _).trans
      (abs_series_sub_le H hs (by rwa [sub_sub_sub_cancel_left, norm_sub_rev]))
  have gentle {A} (h : HasLength A _) := h.isGentle P.central (by omega) (ha.gentle s hs)
  --> gentle : ∀ {A : Dipole}, HasLength A (up_dipole_length a) → IsGentle (↑(seasOf a s)) (dipoleKick (seriesFun s) A) (up_amplitude a s)
  --> ⊢ (long)
  have move (φ) : seen 1 (dipoleKick (seriesFun s) (r + A.1, r + A.2)) φ =
      seen 1 (dipoleKick (seriesFun s) A) fun z => φ (z - -r) := by
    rw [seen, ← integral_add_left_eq_self _ r]
    --> ⊢ ν * ∫ (x : Space), ‖dipoleKick (seriesFun s) (r + A.1, r + A.2) (r + x) - 1‖ ^ 1 * φ (r + x) ∂volume = …
    simp only [seen, dipoleKick, add_sub_add_left_eq_sub, sub_neg_eq_add, add_comm _ r]
  have key := norm_seaDet_sub_le_seen (gentle (hA r)) (dipoleKick_reverse .. ▸ gentle (hA r).swap)
    (hB.isGentle P.central (by omega) (same ht ▸ hb.gentle t ht)) (ha.weak s hs) (hb.weak t ht)
    (swing hs ((congrArg norm (add_sub_add_left_eq_sub ..)).trans_le fA.2.2)) (swing ht fB.2.2)
  rwa [move, move] at key

/-- **The decay of the terms with several quanta**, in `L²`. -/
theorem decays_several (hτ : RelativeSpin (seasOf a) (seasOf b) τ) :
    FallsOff (fun r => ‖severalOf a b τ (r + A.1, r + A.2) B‖)
      (ℓ + ℓ') (up_several_decay · a b τ) := fun gap =>
  have p {s t} (h : SameMedium a s b t) := decays_kinship H hC ha hb hA hB fA fB h gap
  have ⟨own, other, meter⟩ := hτ.media
  have le (r) := (factors_several H hC ha hb hτ (by fun_prop) measurable_const hA fun _ => hB).2 r 0
  ((((p own).add (p other)).add (p meter)).const_mul
    (add_nonneg zero_le_two ((norm_nonneg _).trans (le 0)))).of_le
    fun r => norm_severalPoly_le (le r)

end Jellium.TwoSided

end Jellium.Upper.TwoSided.Kinship

section Jellium.Upper.TwoSided.Haze

/-!
# The partial waves of the charge of a dipole

The charge consists of two points, its *tips*, and a smooth *haze*. The tips give plane waves. For
the haze we use concentric spheres in momentum space, and a Legendre series on each sphere.

The result is `Multiplier.hasWaves`, and `Sources.py` computes those waves.
-/

open MeasureTheory Real Finset Jellium.Math Jellium.Growth Jellium.Kick Jellium.Dipoles
open Complex (I)
open scoped Shortcuts ComplexConjugate RealInnerProductSpace

namespace Jellium.TwoSided

/-- The great circle through `a` and `b`, at a complex angle. -/
noncomputable def arc (a b : Dir) (z : ℂ) : ComplexPoint := z.cos • ofSpace a + z.sin • ofSpace b

theorem arc_ofReal (a b : Dir) (θ : ℝ) : arc a b θ = ofSpace (cos θ • a + sin θ • b) := by
  ext; /-> x✝ : Fin 3  ⊢ arc a b (↑θ) x✝ = ofSpace (cos θ • ↑a + sin θ • ↑b) x✝ -/ simp [arc, ofSpace]

@[fun_prop]
theorem differentiable_arc (a b : Dir) : Differentiable ℂ (arc a b) := by unfold arc; /-> ⊢ Differentiable ℂ fun z => Complex.cos z • ofSpace ↑a + Complex.sin z • ofSpace ↑b -/ fun_prop

theorem norm_orthonormal_sq {a b : Dir} (h : ⟪a.1, b⟫ = 0) (x y : ℝ) :
    ‖x • a.1 + y • b.1‖ ^ 2 = x ^ 2 + y ^ 2 := by
  simp [norm_add_sq_real, Dir.norm_smul, inner_smul_left, inner_smul_right, h]

/-- A complex rotation by `i η` gives the imaginary part `sinh η`. -/
theorem norm_arc {a b : Dir} (h : ⟪a.1, b⟫ = 0) {z : ℂ} {y : ℝ} (hz : |z.im| < arsinh y) :
    1 ≤ ‖(arc a b z).re‖ ^ 2 ∧ ‖(arc a b z).im‖ ≤ y := by
  rw [← sinh_lt_sinh, sinh_arsinh, ← abs_sinh] at hz
  --> hz : |sinh z.im| < y
  refine And.imp_right (fun h => (le_of_sq_le_sq h (abs_nonneg _)).trans hz.le) ?_
  --> ⊢ 1 ≤ ‖(arc a b z).re‖ ^ 2 ∧ ‖(arc a b z).im‖ ^ 2 ≤ |sinh z.im| ^ 2
  simp only [arc, ComplexPoint.re_add, ComplexPoint.im_add, ComplexPoint.re_smul_ofSpace,
    ComplexPoint.im_smul_ofSpace, norm_orthonormal_sq h, z.cos_eq, z.sin_eq]
  --> ⊢ 1 ≤ (Complex.cos ↑z.re * Complex.cosh ↑z.im - Complex.sin ↑z.re * Complex.sinh ↑z.im * I).re ^ 2 + (Complex.sin ↑z.re * Complex.cosh ↑z.im + Complex.cos ↑z.re * Complex.sinh ↑z.im * I).re ^ 2 ∧ (Complex.cos ↑z.re * Complex.cosh ↑z.im - Complex.sin ↑z.re * Complex.sinh ↑z.im * I).im ^ 2 + (Complex.sin ↑z.re * Complex.cosh ↑z.im + Complex.cos ↑z.re * Complex.sinh ↑z.im * I).im ^ 2 ≤ |sinh z.im| ^ 2
  simp [Complex.cos_ofReal_re, Complex.sin_ofReal_re, Complex.sinh_ofReal_re, mul_pow, ← add_mul,
    cosh_sq, sq_nonneg]

/-! ### The two points -/

/-- The Legendre coefficients of a plane wave. -/
theorem integral_wave_mul_zonal (x : ℝ) (l : ℕ) :
    ∫ c, Complex.exp (x * (c * I)) * zonal l c ∂heightMeasure =
      I ^ l * (√(2 * l + 1) * bessel l x : ℝ) := by
  simp only [integral_height, zonal, Complex.ofReal_mul, mul_comm (Complex.exp _), mul_assoc,
    intervalIntegral.integral_const_mul]
  --> ⊢ (↑√(2 * ↑l + 1) * ∫ (x_1 : ℝ) in -1..1, ↑(legendre l x_1) * Complex.exp (↑x * (↑x_1 * I))) / 2 = I ^ l * (↑√(2 * ↑l + 1) * ↑(bessel l x))
  rw [← segmentFourier, segmentFourier_legendre, ofReal_bessel]
  --> ⊢ ↑√(2 * ↑l + 1) * (2 * I ^ l * cbessel l ↑x) / 2 = I ^ l * (↑√(2 * ↑l + 1) * cbessel l ↑x)
  ring

/-- Rayleigh's expansion. -/
theorem hasWaves_wave (x : ℝ) (L : ℕ) :
    HasWaves (fun c => .exp (x * (c * I))) L (fun l => I ^ l * (√(2 * l + 1) * bessel l x : ℝ))
      √(1 - ∑ l ∈ range L, (√(2 * l + 1) * bessel l x) ^ 2) 0 := by
  simpa [Complex.norm_exp, -Complex.ofReal_mul, mul_pow] using
    HasWaves.of_coeff (L := L) (by fun_prop) fun l _ => integral_wave_mul_zonal x l

/-- The transform of the charges `conj α` and `α` at the ends of a dipole. -/
noncomputable def endProfile (α : ℂ) (x c : ℝ) : ℂ := (2 * α * .exp (x * (c * I))).re

@[fun_prop]
theorem continuous_endProfile (α : ℂ) (x : ℝ) : Continuous (endProfile α x) := by
  unfold endProfile; /-> ⊢ Continuous fun c => ↑(2 * α * Complex.exp (↑x * (↑c * I))).re -/ fun_prop

theorem norm_endProfile_le (α : ℂ) (x c : ℝ) : ‖endProfile α x c‖ ≤ 2 * ‖α‖ :=
  (Complex.norm_real _).trans_le ((Complex.abs_re_le_norm _).trans (by simp [Complex.norm_exp]))

theorem endProfile_eq (α : ℂ) (x c : ℝ) :
    endProfile α x c = α * .exp (x * (c * I)) + conj α * .exp (-(x * (c * I))) := by
  simp only [endProfile, Complex.re_eq_add_conj, map_mul, ← Complex.exp_conj, Complex.conj_ofReal,
    Complex.conj_I, map_ofNat, mul_neg]
  --> ⊢ (2 * α * Complex.exp (↑x * (↑c * I)) + 2 * (starRingEnd ℂ) α * Complex.exp (-(↑x * (↑c * I)))) / 2 = …
  ring

theorem integral_endProfile (α : ℂ) (n : ℤ) :
    ∫ c, endProfile α (n * π) c ∂heightMeasure = if n = 0 then 2 * α.re else 0 := by
  split_ifs with hn
  --> hn : n = 0  ⊢ ∫ (c : ℝ), endProfile α (↑n * π) c ∂heightMeasure = ↑(2 * α.re)
  · simp [hn, endProfile]
  --> hn : ¬n = 0  ⊢ ∫ (c : ℝ), endProfile α (↑n * π) c ∂heightMeasure = ↑0
  have zero : bessel 0 (n * π) = 0 := by simpa [hn] using mul_bessel_zero (n * π)
  have e : ∫ c, Complex.exp ((n * π : ℝ) * (c * I)) ∂heightMeasure = 0 := by
    simpa [zonal, legendre, gegenbauer, zero] using integral_wave_mul_zonal (n * π) 0
  simp only [endProfile, integral_complex_ofReal, ← RCLike.re_to_complex]
  --> ⊢ ↑(∫ (x : ℝ), RCLike.re (2 * α * Complex.exp (↑(↑n * π) * (↑x * I))) ∂heightMeasure) = ↑0
  rw [integral_re integrable_height, integral_const_mul, e, mul_zero, map_zero]

/-- Over whole periods, the ends of evenly spaced dipoles are orthogonal. -/
theorem integral_sum_endProfile_sq (α : ℕ → ℂ) {n : ℕ} (hn : n ≠ 0) (N : ℕ) :
    ∫ c, ‖∑ i ∈ range N, endProfile (α i) (midNode (n * π) i) c‖ ^ 2 ∂heightMeasure =
      ∑ i ∈ range N, 2 * ‖α i‖ ^ 2 := by
  have mul (α β x y c) : endProfile α x c * conj (endProfile β y c) =
      endProfile (α * β) (x + y) c + endProfile (α * conj β) (x - y) c := by
    rw [show conj (endProfile β y c) = endProfile β y c from Complex.conj_ofReal _]
    --> ⊢ endProfile α x c * endProfile β y c = …
    simp only [endProfile_eq, sub_eq_add_neg, add_mul, neg_mul, Complex.ofReal_add,
      Complex.ofReal_neg, neg_add, neg_neg, Complex.exp_add, map_mul, Complex.conj_conj]
    ring
  have e (i j) : midNode (n * π) i + midNode (n * π) j = (n * (i + j + 1 : ℕ) : ℤ) * π ∧
      midNode (n * π) i - midNode (n * π) j = (n * (i - j) : ℤ) * π := by
    constructor <;> push_cast [midNode] <;> ring
  rw [← Complex.ofReal_inj, ← integral_complex_ofReal]
  --> ⊢ ∫ (x : ℝ), ↑(‖∑ i ∈ range N, endProfile (α i) (midNode (↑n * π) i) x‖ ^ 2) ∂heightMeasure = ↑(∑ i ∈ range N, 2 * ‖α i‖ ^ 2)
  simp only [Complex.ofReal_pow, ← Complex.mul_conj', map_sum, sum_mul_sum, mul, e]
  --> ⊢ ∫ (x : ℝ), ∑ x_1 ∈ range N, ∑ x_2 ∈ range N, (endProfile (α x_1 * α x_2) (↑(↑n * ↑(x_1 + x_2 + 1)) * π) x + endProfile (α x_1 * (starRingEnd ℂ) (α x_2)) (↑(↑n * (↑x_1 - ↑x_2)) * π) x) ∂heightMeasure = ↑(∑ i ∈ range N, 2 * ‖α i‖ ^ 2)
  rw [integral_finsetSum _ fun _ _ => integrable_height, Complex.ofReal_sum]
  --> ⊢ ∑ i ∈ range N, ∫ (a : ℝ), ∑ x ∈ range N, (endProfile (α i * α x) (↑(↑n * ↑(i + x + 1)) * π) a + endProfile (α i * (starRingEnd ℂ) (α x)) (↑(↑n * (↑i - ↑x)) * π) a) ∂heightMeasure = ∑ i ∈ range N, ↑(2 * ‖α i‖ ^ 2)
  refine sum_congr rfl fun i hi => ?_
  --> i : ℕ;  hi : i ∈ range N  ⊢ … = ↑(2 * ‖α i‖ ^ 2)
  rw [integral_finsetSum _ fun _ _ => integrable_height,
    sum_congr rfl fun _ _ => integral_add integrable_height integrable_height]
  --> ⊢ ∑ x ∈ range N, (∫ (a : ℝ), … ∂heightMeasure + ∫ (a : ℝ), … ∂heightMeasure) = ↑(2 * ‖α i‖ ^ 2)
  simp only [integral_endProfile, mul_eq_zero, Nat.cast_eq_zero, hn, Nat.succ_ne_zero, false_or,
    ite_false, Complex.ofReal_zero, zero_add, ← Complex.ofReal_sum, sub_eq_zero, Nat.cast_inj,
    sum_ite_eq, ite_eq_left hi, Complex.mul_conj', ← Complex.ofReal_pow, Complex.ofReal_re]

/-- At wave numbers beyond `K`, it costs little to complete the last period. -/
theorem normLe_sum_endProfile {α : ℕ → ℂ} {a : ℕ → ℝ} {K k d : ℝ} (h : ∀ i, 2 * ‖α i‖ ≤ a i)
    (hK : 0 < K) (hk : K ≤ k) (hd : 0 < d) (N : ℕ) :
    NormLe heightMeasure (fun c => ∑ i ∈ range N, endProfile (α i) (midNode d i * k / 2) c)
      √(max (2 * π / (d * K)) (1 + min 1 (2 * π / (d * K))) * ∑ i ∈ range N, a i ^ 2 / 2) := by
  have k₀ := hK.trans_le hk
  --> k₀ : 0 < k
  let p := 2 * π / (d * k)
  have p₀ : 0 < p := by positivity
  let L := ⌈p⁻¹⌉₊ * p
  have one : 1 ≤ L := by grw [← inv_mul_cancel₀ p₀.ne', Nat.le_ceil p⁻¹]
  have most : L ≤ max p (1 + min 1 p) := by
    obtain hp | hp := le_total 1 p
    --> hp : 1 ≤ p
    · exact le_max_of_le_left (mul_le_of_le_one_left p₀.le (by simpa [inv_le_one₀ p₀]))
    --> hp : p ≤ 1
    · grw [← le_max_right, min_eq_right hp, ← inv_mul_cancel₀ p₀.ne', ← add_one_mul,
        ← Nat.ceil_lt_add_one (by positivity)]
  -- Over a whole number of periods, the waves of different lengths are orthogonal.
  let F (c) := ‖∑ i ∈ range N, endProfile (α i) (midNode d i * k / 2) c‖ ^ 2
  have hF : Continuous F := by fun_prop
  have whole : ∫ c, F (L * c) ∂heightMeasure = ∑ i ∈ range N, 2 * ‖α i‖ ^ 2 := by
    have e (i c) : midNode d i * k / 2 * (L * c) = midNode (⌈p⁻¹⌉₊ * π) i * c := by
      simp only [midNode, L, p]; /-> ⊢ d * (1 / 2 + ↑i) * k / 2 * (↑⌈(2 * π / (d * k))⁻¹⌉₊ * (2 * π / (d * k)) * c) = ↑⌈(2 * π / (d * k))⁻¹⌉₊ * π * (1 / 2 + ↑i) * c -/ field
    rw [← integral_sum_endProfile_sq α (n := ⌈p⁻¹⌉₊) (by positivity)]
    --> ⊢ ∫ (c : ℝ), F (L * c) ∂heightMeasure = ∫ (c : ℝ), ‖∑ i ∈ range N, endProfile (α i) (midNode (↑⌈p⁻¹⌉₊ * π) i) c‖ ^ 2 ∂heightMeasure
    simp only [F, endProfile, ← mul_assoc _ _ I, ← Complex.ofReal_mul, e]
  refine .of_sq_le (F := F) (by fun_prop) (hF.integrableOn_Icc.smul_measure (by simp))
    (.of_forall fun _ => le_rfl) ?_
  --> ⊢ ∫ (x : ℝ), F x ∂heightMeasure ≤ … * ∑ i ∈ range N, a i ^ 2 / 2
  calc _ ≤ L * ∫ c, F (L * c) ∂heightMeasure := by
        simp only [heightMeasure, integral_smul_measure, integral_Icc_eq_integral_Ioc,
          ← intervalIntegral.integral_of_le (neg_le_self zero_le_one), mul_smul_comm,
          intervalIntegral.mul_integral_comp_mul_left]
        --> ⊢ 2⁻¹.toReal • ∫ (x : ℝ) in -1..1, F x ≤ 2⁻¹.toReal • ∫ (x : ℝ) in L * -1..L * 1, F x
        gcongr _ • ?_
        --> ⊢ ∫ (x : ℝ) in -1..1, F x ≤ ∫ (x : ℝ) in L * -1..L * 1, F x
        exact intervalIntegral.integral_mono_interval (by linarith) (by norm_num) (by linarith)
          (.of_forall fun _ => sq_nonneg _) (hF.intervalIntegrable _ _)
    _ ≤ _ := by
      grw [whole, most, show p ≤ 2 * π / (d * K) by grw [hk]]
      --> ⊢ … * ∑ i ∈ range N, 2 * ‖α i‖ ^ 2 ≤ max (2 * π / (d * K)) (1 + min 1 (2 * π / (d * K))) * ∑ i ∈ range N, a i ^ 2 / 2
      gcongr with i
      --> i : ℕ;  a✝ : i ∈ range N  ⊢ 2 * ‖α i‖ ^ 2 ≤ a i ^ 2 / 2
      grw [← h]; /-> ⊢ 2 * ‖α i‖ ^ 2 ≤ (2 * ‖α i‖) ^ 2 / 2 -/ linarith

/-! ### Quadrature in momentum space -/

theorem solidY_order_zero (l : ℕ) {n : Space} (hn : ‖n‖ = 1) :
    solidY l 0 n = (√(gegenbauerNorm 0 l) * √(2 * π) : ℝ)⁻¹ * legendre l ⟪Dir.up.1, n⟫ := by
  simp [solidY, hn, legendre, Dir.up, EuclideanSpace.inner_single_left, div_eq_inv_mul]

/-- The theorem of Funk and Hecke. -/
theorem mean_fourierWave_mul_zonal (n : Dir) (d p : ℝ) (l : ℕ) :
    ∫ m, fourierWave (d • n) (p • m) * zonal l ⟪Dir.up.1, m⟫ ∂𝕊 =
      (-I) ^ l * bessel l (d * p) * zonal l ⟪Dir.up.1, n⟫ := …  -- left out, as it's proved elsewhere

/-- The error of the Fourier transform of `gaussian a` at the distance `d`, from `N` spheres. -/
noncomputable def sphereRuleError (κ a c : ℝ) (N : ℕ) (d : ℝ) : ℝ :=
  (exp (κ * d) * (4 * gaussianMass a + 8 * π * κ ^ 3) * geomTail (2 * π * κ / c) 1 +
    4 * π * c * (c * N) ^ 2 * exp (-a * (c * N) ^ 2) *
      geomTail ((2 * a * (c * N) - 2 / (c * N)) * c) 0) / (2 * π) ^ 3

/-- The weight of a sphere in momentum space. -/
noncomputable def sphereWeight (c : ℝ) (m : ℕ) : ℝ := 4 * π * c * midNode c m ^ 2 / (2 * π) ^ 3

/-- A Fourier integral, by the midpoint rule in the radius. -/
theorem norm_kernelOf_sub_le {κ H a c d : ℝ} {N : ℕ} {f : Space → ℂ}
    (h : Tube κ (H * gaussian a ·) f) (hc : 0 < c) (hN : 1 < a * (c * N) ^ 2)
    {x : Space} (hx : ‖x‖ ≤ d) :
    ‖kernelOf f x - ∑ m ∈ range N,
        sphereWeight c m * ∫ n, fourierWave x (midNode c m • n) * f (midNode c m • n) ∂𝕊‖ ≤
      H * sphereRuleError κ a c N d := by
  have ha := pos_of_mul_pos_left (one_pos.trans hN) (sq_nonneg _)
  --> ha : 0 < a
  have hH := nonneg_of_mul_nonneg_left ((norm_nonneg _).trans (h.norm_le 0)) (gaussian_pos _ _)
  --> hH : 0 ≤ H
  have n₀ : 0 < N := Nat.pos_of_ne_zero fun h => by norm_num [h] at hN
  have key := (((tube_fourierWave h.pos x).mono fun _ =>
    exp_le_exp.2 (mul_le_mul_of_nonneg_left hx h.pos.le)).mul h).norm_integral_sub_sphereRule
    (σ := 2 * a * (c * N)) (C := H * exp (-a * (c * N) ^ 2))
    ⟨((integrable_gaussian ha).const_mul _).const_mul _, le_rfl⟩ (by fun_prop)
    (fun r => mul_le_mul_of_nonneg_left
      (mul_le_of_le_one_right hH (gaussian_le_one ha.le r)) (exp_pos _).le)
    hc n₀ ((div_lt_iff₀ (by positivity)).2 (by linear_combination 2 * hN)) fun r _ => by
      --> r : Space;  x✝ : c * ↑N ≤ ‖r‖
      --> ⊢ ‖fourierWave x r * f r‖ ≤ H * rexp (-a * (c * ↑N) ^ 2) * rexp (-(2 * a * (c * ↑N) * (‖r‖ - c * ↑N)))
      rw [norm_mul, norm_fourierWave, one_mul, mul_assoc, ← exp_add]
      --> ⊢ ‖f r‖ ≤ H * rexp (-a * (c * ↑N) ^ 2 + -(2 * a * (c * ↑N) * (‖r‖ - c * ↑N)))
      exact (h.norm_le r).trans (mul_le_mul_of_nonneg_left
        (exp_le_exp.2 (by linear_combination a * sq_nonneg (‖r‖ - c * N))) hH)
  --> key : ‖(∫ (x_1 : Space), fourierWave x x_1 * f x_1) - sphereRule c N fun x_1 => fourierWave x x_1 * f x_1‖ ≤ ((4 * ∫ (x : Space), rexp (κ * d) * (H * gaussian a x)) + 8 * π * κ ^ 3 * (rexp (κ * d) * H)) * geomTail (2 * π * κ / c) 1 + 4 * π * c * (c * ↑N) ^ 2 * (H * rexp (-a * (c * ↑N) ^ 2)) * geomTail ((2 * a * (c * ↑N) - 2 / (c * ↑N)) * c) 0
  refine (congrArg norm ?_).trans_le ((norm_mul_le_of_le
    (Complex.norm_of_nonneg (inv_pos.2 (pow_pos two_pi_pos 3)).le).le key).trans_eq ?_)
  --> ⊢ … = ↑((2 * π) ^ 3)⁻¹ * ((∫ (x_1 : Space), fourierWave x x_1 * f x_1) - sphereRule c N fun x_1 => fourierWave x x_1 * f x_1)
  · simp only [kernelOf, hat, sphereRule, sphereWeight, mul_sub, mul_sum, div_eq_inv_mul,
      Complex.ofReal_mul, mul_assoc]
  --> ⊢ ((2 * π) ^ 3)⁻¹ * (((4 * ∫ (x : Space), rexp (κ * d) * (H * gaussian a x)) + 8 * π * κ ^ 3 * (rexp (κ * d) * H)) * geomTail (2 * π * κ / c) 1 + 4 * π * c * (c * ↑N) ^ 2 * (H * rexp (-a * (c * ↑N) ^ 2)) * geomTail ((2 * a * (c * ↑N) - 2 / (c * ↑N)) * c) 0) = H * sphereRuleError κ a c N d
  · simp only [integral_const_mul, integral_gaussian_eq_mass ha, sphereRuleError]; /-> ⊢ ((2 * π) ^ 3)⁻¹ * ((4 * (rexp (κ * d) * (H * gaussianMass a)) + 8 * π * κ ^ 3 * (rexp (κ * d) * H)) * geomTail (2 * π * κ / c) 1 + …) = H * ((rexp (κ * d) * (4 * gaussianMass a + 8 * π * κ ^ 3) * geomTail (2 * π * κ / c) 1 + 4 * π * c * (c * ↑N) ^ 2 * rexp (-a * (c * ↑N) ^ 2) * geomTail ((2 * a * (c * ↑N) - 2 / (c * ↑N)) * c) 0) / (2 * π) ^ 3) -/ ring

/-- Nodes `x` and weights `w l` that give the Legendre coefficients below the degree `L`. -/
structure Sampler where
  (L size : ℕ)
  x : ℕ → ℝ
  w : ℕ → ℕ → ℝ
  pos : 0 < L
  mem : ∀ i < size, |x i| < 1

/-- The error of the sampled series of a function of size `S`, if that of the best one is `ε`. -/
noncomputable def Sampler.error (Q : Sampler) (S ε : ℝ) : ℝ :=
  ε + ((∑ l ∈ range Q.L, ∑ i ∈ range Q.size, |Q.w l i|) * ε +
    (∑ l ∈ range Q.L, ∑ k ∈ range Q.L,
      |∑ i ∈ range Q.size, Q.w l i * zonal k (Q.x i) - if k = l then 1 else 0|) * (S + ε))

/-- The partial waves of an analytic function, from its samples. It is close to a polynomial, for
which the rule is nearly exact. -/
theorem Sampler.normLe (Q : Sampler) {f : ℝ → ℂ} {η M S : ℝ} (hf : Continuous f)
    (hS : ∀ c, ‖f c‖ ≤ S) (h : Strip η (fun _ => M) fun θ => f (cos θ)) :
    NormLe heightMeasure
      (fun c => f c - zonalSum Q.L (fun l => ∑ i ∈ range Q.size, Q.w l i * f (Q.x i)) c)
      (Q.error S (2 * M * geomTail η Q.L)) := by
  obtain ⟨a, ha⟩ := h.exists_zonalSum (by simp) (by simp) Q.pos
  --> a : ℕ → ℂ;  ha : ∀ (θ : ℝ), ‖f (cos θ) - zonalSum Q.L a (cos θ)‖ ≤ 2 * M * geomTail η Q.L
  have b (c) (hc : c ∈ Set.Icc (-1) 1) :
      ‖f c‖ ≤ S ∧ ‖f c - zonalSum Q.L a c‖ ≤ 2 * M * geomTail η Q.L :=
    cos_arccos hc.1 hc.2 ▸ ⟨hS _, ha _⟩
  have b₁ (k) (hk : k ∈ range Q.L) : ‖a k‖ ≤ S + 2 * M * geomTail η Q.L := by
    simpa only [sub_sub_cancel, mul_comm (zonal _ _ : ℂ), integral_zonalSum_mul (mem_range.1 hk),
        one_mul] using
      (normLe_zonal k).norm_mean_le
        (ae_height.mono fun c hc => norm_sub_le_of_le (b c hc).1 (b c hc).2)
  refine (((NormLe.of_bound (hf.fun_sub continuous_zonalSum).aestronglyMeasurable
    (ae_height.mono fun c hc => (b c hc).2)).sub <| .sum (s := range Q.L) fun l _ =>
      (normLe_zonal l).const_mul <| norm_add_le_of_le
        (norm_sum_le_of_le _ fun i hi => norm_mul_le_of_le
          (Complex.norm_real (Q.w l i)).le (b _ (abs_le.1 (Q.mem i (mem_range.1 hi)).le)).2)
        (norm_sum_le_of_le _ fun k hk => norm_mul_le_of_le
          (Complex.norm_real (∑ i ∈ range Q.size, Q.w l i * zonal k (Q.x i) -
            if k = l then 1 else 0)).le (b₁ k hk))).mono (le_of_eq ?_)).congr fun c => ?_
  --> ⊢ 2 * M * geomTail η Q.L + ∑ i ∈ range Q.L, (∑ b ∈ range Q.size, ‖Q.w i b‖ * (2 * M * geomTail η Q.L) + ∑ b ∈ range Q.L, ‖∑ i_1 ∈ range Q.size, Q.w i i_1 * zonal b (Q.x i_1) - if b = i then 1 else 0‖ * (S + 2 * M * geomTail η Q.L)) * 1 = Q.error S (2 * M * geomTail η Q.L)
  · simp only [mul_one, sum_add_distrib, ← sum_mul, norm_eq_abs, error]
  --> c : ℝ
  --> ⊢ f c - zonalSum Q.L a c - ∑ i ∈ range Q.L, (∑ b ∈ range Q.size, ↑(Q.w i b) * (f (Q.x b) - zonalSum Q.L a (Q.x b)) + ∑ b ∈ range Q.L, ↑(∑ i_1 ∈ range Q.size, Q.w i i_1 * zonal b (Q.x i_1) - if b = i then 1 else 0) * a b) * ↑(zonal i c) = …
  rw [sub_sub, zonalSum, ← sum_add_distrib]
  --> ⊢ f c - ∑ x ∈ range Q.L, (a x * ↑(zonal x c) + (∑ b ∈ range Q.size, ↑(Q.w x b) * … + ∑ b ∈ range Q.L, ↑(∑ i ∈ range Q.size, Q.w x i * zonal b (Q.x i) - if b = x then 1 else 0) * a b) * ↑(zonal x c)) = …
  refine congrArg _ (sum_congr rfl fun l hl => (add_mul ..).symm.trans (congrArg₂ _ ?_ rfl))
  --> l : ℕ;  hl : l ∈ range Q.L
  --> ⊢ a l + (∑ b ∈ range Q.size, ↑(Q.w l b) * … + ∑ b ∈ range Q.L, ↑(∑ i ∈ range Q.size, Q.w l i * zonal b (Q.x i) - if b = l then 1 else 0) * a b) = … l
  push_cast [apply_ite Complex.ofReal]
  --> ⊢ a l + (… + ∑ x ∈ range Q.L, (∑ x_1 ∈ range Q.size, ↑(Q.w l x_1) * ↑(zonal x (Q.x x_1)) - if x = l then 1 else 0) * a x) = …
  simp only [zonalSum, mul_sub, sub_mul, sum_sub_distrib, mul_sum, sum_mul, ite_mul, zero_mul,
    sum_ite_eq', hl, ite_true, mul_assoc, mul_comm (a _), sum_comm (s := range Q.L)]
  --> ⊢ a l + (∑ x ∈ range Q.size, ↑(Q.w l x) * f (Q.x x) - ∑ x ∈ range Q.size, ∑ i ∈ range Q.L, ↑(Q.w l x) * (↑(zonal i (Q.x x)) * a i) + (∑ y ∈ range Q.size, ∑ x ∈ range Q.L, ↑(Q.w l y) * (↑(zonal x (Q.x y)) * a x) - 1 * a l)) = …
  ring

namespace Multiplier

variable (W : Multiplier) (Q : Sampler) {c d k : ℝ} {N : ℕ}

/-! ### The haze -/

/-- The symbol of the haze. -/
noncomputable def haze (q p : ComplexPoint) : ℂ := (W.side 1 p q - 1) * (W.side (-1) p q - 1)

/-- `W - 1`, by the squared length. -/
noncomputable def symbolSubOne (t : ℝ) : ℂ := .exp ((W.θ.ofSq t).re * I) - 1

/-- The symbol of the haze, by the lengths of `q` and `p` and the cosine between them. -/
noncomputable def hazeAt (k p x : ℝ) : ℂ :=
  W.symbolSubOne (p ^ 2 + k ^ 2 / 4 + p * k * x) *
    conj (W.symbolSubOne (p ^ 2 + k ^ 2 / 4 - p * k * x))

@[fun_prop]
theorem continuous_hazeAt (k p : ℝ) : Continuous (W.hazeAt k p) := by
  unfold hazeAt symbolSubOne; /-> ⊢ Continuous fun x => (Complex.exp (↑(W.θ.ofSq ↑(p ^ 2 + k ^ 2 / 4 + p * k * x)).re * I) - 1) * (starRingEnd ℂ) (Complex.exp (↑(W.θ.ofSq ↑(p ^ 2 + k ^ 2 / 4 - p * k * x)).re * I) - 1) -/ fun_prop

theorem norm_hazeAt_le (k p x : ℝ) : ‖W.hazeAt k p x‖ ≤ 4 := by
  have h (t) : ‖W.symbolSubOne t‖ ≤ 1 + 1 := norm_sub_le_of_le (by simp) norm_one.le
  exact (norm_mul_le_of_le (h _) ((Complex.norm_conj _).trans_le (h _))).trans (by norm_num)

theorem symbol_sub_one (p : Space) : W.symbol p - 1 = W.symbolSubOne (‖p‖ ^ 2) := by
  rw [symbolSubOne, Complex.ofReal_pow]; /-> ⊢ W.symbol p - 1 = Complex.exp (↑(W.θ.ofSq (↑‖p‖ ^ 2)).re * I) - 1 -/ rfl

theorem haze_ofSpace (q p : Space) :
    W.haze (ofSpace q) (ofSpace p) =
      (W.symbol (p + (2⁻¹ : ℝ) • q) - 1) * conj (W.symbol (p + -((2⁻¹ : ℝ) • q)) - 1) := by
  simp [haze, side_ofSpace, symbol, ← Complex.exp_conj, neg_div]

theorem haze_eq_hazeAt {ω : Space} (hω : ‖ω‖ ^ 2 = 1) (m : Dir) (k p : ℝ) :
    W.haze (ofSpace (k • ω)) (ofSpace (p • m)) = W.hazeAt k p ⟪ω, m⟫ := by
  simp only [haze_ofSpace, symbol_sub_one, hazeAt, norm_add_sq_real, norm_neg, norm_smul, mul_pow,
    hω, m.norm, norm_eq_abs, sq_abs, inner_neg_right, inner_smul_right, real_inner_comm ω]
  --> ⊢ W.symbolSubOne (p ^ 2 * 1 ^ 2 + 2 * (2⁻¹ * (k * (p * ⟪ω, ↑m⟫))) + 2⁻¹ ^ 2 * (k ^ 2 * 1)) * (starRingEnd ℂ) (W.symbolSubOne (p ^ 2 * 1 ^ 2 + 2 * -(2⁻¹ * (k * (p * ⟪ω, ↑m⟫))) + 2⁻¹ ^ 2 * (k ^ 2 * 1))) = W.symbolSubOne (p ^ 2 + k ^ 2 / 4 + p * k * ⟪ω, ↑m⟫) * (starRingEnd ℂ) (W.symbolSubOne (p ^ 2 + k ^ 2 / 4 - p * k * ⟪ω, ↑m⟫))
  ring_nf

/-- The symbol of the haze falls like a Gaussian in both momenta. -/
theorem norm_haze_le {p q : ComplexPoint}
    (h : ‖p.im‖ + ‖q.im‖ / 2 ≤ W.κ) (hk : k ^ 2 ≤ ‖q.re‖ ^ 2) :
    ‖W.haze q p‖ ≤ W.height ^ 2 * exp (-(W.rate / 2) * k ^ 2) * gaussian (2 * W.rate) p.re := by
  refine (norm_mul_le_of_le (W.norm_side_le h 1).2 (W.norm_side_le h (-1)).2).trans ?_
  --> ⊢ W.height * gaussian W.rate (p.re + (1 / 2) • q.re) * (W.height * gaussian W.rate (p.re + (-1 / 2) • q.re)) ≤ …
  rw [mul_mul_mul_comm, ← sq, mul_assoc]
  --> ⊢ W.height ^ 2 * (… * …) ≤ W.height ^ 2 * (rexp (-(W.rate / 2) * k ^ 2) * gaussian (2 * W.rate) p.re)
  refine mul_le_mul_of_nonneg_left ?_ (sq_nonneg _)
  --> ⊢ … * … ≤ rexp (-(W.rate / 2) * k ^ 2) * gaussian (2 * W.rate) p.re
  simp only [gaussian, ← exp_add, exp_le_exp, norm_add_sq_real, inner_smul_right, norm_smul,
    mul_pow, norm_eq_abs, sq_abs]
  --> ⊢ -W.rate * (‖p.re‖ ^ 2 + 2 * (1 / 2 * ⟪p.re, q.re⟫) + (1 / 2) ^ 2 * ‖q.re‖ ^ 2) + -W.rate * (‖p.re‖ ^ 2 + 2 * (-1 / 2 * ⟪p.re, q.re⟫) + (-1 / 2) ^ 2 * ‖q.re‖ ^ 2) ≤ -(W.rate / 2) * k ^ 2 + -(2 * W.rate) * ‖p.re‖ ^ 2
  linear_combination mul_le_mul_of_nonneg_left hk W.rate_pos.le / 2

theorem tube_haze {q : Space} (hk : k ^ 2 ≤ ‖q‖ ^ 2) :
    Tube W.κ (W.height ^ 2 * exp (-(W.rate / 2) * k ^ 2) * gaussian (2 * W.rate) ·)
      fun p => W.haze (ofSpace q) (ofSpace p) :=
  tube_of_entire W.κ_pos (by unfold haze; fun_prop) fun p hp => W.norm_haze_le (by simpa) hk

/-- The symbol of the haze is analytic in the angle, so its partial waves fall exponentially. -/
theorem strip_hazeAt (hk : 0 < k) (p : ℝ) :
    Strip (arsinh (2 * W.κ / k))
      (fun _ => W.height ^ 2 * exp (-(W.rate / 2) * k ^ 2) * exp (-(2 * W.rate) * p ^ 2))
      fun θ => W.hazeAt k p (cos θ) := by
  obtain ⟨a, b, h⟩ : ∃ a b : Dir, ⟪a.1, b⟫ = 0 :=
    ⟨.up, ⟨direction 0 0, by simp [norm_direction]⟩, inner_up_direction 0 0⟩
  refine .of_entire (g := fun z => W.haze (k • arc a b z) (ofSpace (p • a)))
    (arsinh_pos_iff.2 (div_pos (mul_pos two_pos W.κ_pos) hk)) (by unfold haze; /-> ⊢ Differentiable ℂ fun z => (W.side 1 (ofSpace (p • ↑a)) (k • arc a b z) - 1) * (W.side (-1) (ofSpace (p • ↑a)) (k • arc a b z) - 1) -/ fun_prop)
    (fun θ => ?_) fun z hz => (W.norm_haze_le (k := k) ?_ ?_).trans_eq
      (by rw [ComplexPoint.re_ofSpace, gaussian, a.norm_smul, sq_abs])
  --> θ : ℝ  ⊢ W.haze (k • arc a b ↑θ) (ofSpace (p • ↑a)) = W.hazeAt k p (cos θ)
  · rw [arc_ofReal, ← ofSpace_real_smul, W.haze_eq_hazeAt (by simp [norm_orthonormal_sq h]),
      real_inner_comm]
    --> ⊢ W.hazeAt k p ⟪↑a, cos θ • ↑a + sin θ • ↑b⟫ = W.hazeAt k p (cos θ)
    simp [inner_add_right, inner_smul_right, h]
  --> z : ℂ;  hz : |z.im| < arsinh (2 * W.κ / k)
  --> ⊢ ‖(ofSpace (p • ↑a)).im‖ + ‖(k • arc a b z).im‖ / 2 ≤ W.κ
  all_goals
    simp only [re_real_smul, norm_smul, norm_of_nonneg hk.le, ComplexPoint.im_ofSpace, norm_zero]
  --> ⊢ 0 + k * ‖(arc a b z).im‖ / 2 ≤ W.κ
  · linear_combination (le_div_iff₀ hk).1 (norm_arc h hz).2 / 2
  --> ⊢ k ^ 2 ≤ (k * ‖(arc a b z).re‖) ^ 2
  · linear_combination k ^ 2 * (norm_arc h hz).1

/-! ### The whole charge -/

/-- The charge is two points and a haze. -/
theorem charge_eq (x q : Space) :
    W.charge x q = (2 * kernelOf (W.symbol · - 1) x * fourierWave x (-((2⁻¹ : ℝ) • q)) +
      kernelOf (fun p => W.haze (ofSpace q) (ofSpace p)) x).re := by
  let u (p) := W.symbol (p + (2⁻¹ : ℝ) • q) - 1
  let g (p) := u p + 2⁻¹ * W.haze (ofSpace q) (ofSpace p)
  have iu := (W.isSymbol.1.comp_add ((2⁻¹ : ℝ) • q)).integrable
  --> iu : Integrable (fun x => W.symbol (x + 2⁻¹ • q) - 1) volume
  have ic : Integrable fun p => 2⁻¹ * W.haze (ofSpace q) (ofSpace p) := by
    simp only [haze_ofSpace]
    --> ⊢ Integrable (fun p => 2⁻¹ * ((W.symbol (p + 2⁻¹ • q) - 1) * (starRingEnd ℂ) (W.symbol (p + -(2⁻¹ • q)) - 1))) volume
    exact ((W.isSymbol.1.comp_add _).mul (W.isSymbol.1.comp_add _).conjugate).integrable.const_mul _
  have e (p) : pairSymbol W.symbol q p - 1 = g p + conj (g (-p)) := by
    simp only [g, u, haze_ofSpace, pairSymbol, ← W.isSymbol.even (-p + _), neg_add,
      neg_neg, map_add, map_mul, map_sub, map_one, map_inv₀, map_ofNat, Complex.conj_conj]
    --> ⊢ W.symbol (p + 2⁻¹ • q) * (starRingEnd ℂ) (W.symbol (p + -(2⁻¹ • q))) - 1 = W.symbol (p + 2⁻¹ • q) - 1 + 2⁻¹ * ((W.symbol (p + 2⁻¹ • q) - 1) * ((starRingEnd ℂ) (W.symbol (p + -(2⁻¹ • q))) - 1)) + ((starRingEnd ℂ) (W.symbol (p + -(2⁻¹ • q))) - 1 + 2⁻¹ * (((starRingEnd ℂ) (W.symbol (p + -(2⁻¹ • q))) - 1) * (W.symbol (p + 2⁻¹ • q) - 1)))
    ring
  have ig : Integrable g := iu.add ic
  rw [charge, funext e, kernelOf,
    hat_add ig (by exact Complex.conjCLE.integrable_comp_iff.2 ig.comp_neg),
    hat_comp_neg fun p => conj (g p), ← conj_hat, Complex.add_conj, ← Complex.ofReal_mul,
    ← Complex.re_ofReal_mul, ← Complex.re_ofReal_mul, hat_add iu ic, hat_const_mul,
    hat_comp_add (W.symbol · - 1)]
  --> ⊢ ↑(↑((2 * π) ^ 3)⁻¹ * (↑2 * (fourierWave x (-(2⁻¹ • q)) * hat (fun x => W.symbol x - 1) x + 2⁻¹ * hat … x))).re = ↑(2 * kernelOf (fun x => W.symbol x - 1) x * fourierWave x (-(2⁻¹ • q)) + kernelOf (fun p => W.haze (ofSpace q) (ofSpace p)) x).re
  exact congrArg (fun z : ℂ => (z.re : ℂ)) (by push_cast [kernelOf]; /-> ⊢ ((2 * ↑π) ^ 3)⁻¹ * (2 * …) = 2 * (((2 * ↑π) ^ 3)⁻¹ * hat (fun x => W.symbol x - 1) x) * fourierWave x (-(2⁻¹ • q)) + ((2 * ↑π) ^ 3)⁻¹ * hat … x -/ ring)

/-- The charge of a tip, from `N` spheres. -/
noncomputable def tipCharge (c : ℝ) (N : ℕ) (d : ℝ) : ℂ :=
  ∑ m ∈ range N,
    (sphereWeight c m * bessel 0 (d * midNode c m) : ℝ) * W.symbolSubOne (midNode c m ^ 2)

/-- A charge consists of two points, whose size a midpoint rule gives, and of the haze. -/
theorem norm_profile_sub_le (hc : 0 < c) (hN : 1 < W.rate * (c * N) ^ 2) (hd : 0 ≤ d)
    {x ε : ℝ} (hx : x ∈ Set.Icc (-1) 1) {z : ℂ}
    (hz : ∀ n : Dir, ⟪Dir.up.1, n⟫ = x →
      ‖kernelOf (fun p => W.haze (ofSpace (k • Dir.up)) (ofSpace p)) (d • n) - z‖ ≤ ε) :
    ‖Charge.profile (fun n => W.charge (d • n)) k x -
        (2 * W.tipCharge c N d * .exp ((d * k / 2 : ℝ) * (x * I)) + z).re‖ ≤
      2 * (W.height * sphereRuleError W.κ W.rate c N d) + ε := by
  let n : Dir := ⟨direction x 0, by simp [norm_direction hx]⟩
  have hn := (n.norm_smul d).trans (abs_of_nonneg hd)
  --> hn : ‖d • ↑n‖ = d
  have ht : Tube W.κ (W.height * gaussian W.rate ·) (W.symbol · - 1) := by
    simpa [side_ofSpace, symbol] using
      tube_of_entire (G := (W.side 1 · (ofSpace 0) - 1)) (β := (W.height * gaussian W.rate ·))
        W.κ_pos (by fun_prop) fun p hp => (W.norm_side_le (by simpa) 1).2.trans (by simp)
  have key := norm_kernelOf_sub_le ht hc hN hn.le
  --> key : ‖kernelOf (fun x => W.symbol x - 1) (d • ↑n) - ∑ m ∈ range N, ↑(sphereWeight c m) * ∫ (n_1 : Dir), fourierWave (d • ↑n) (midNode c m • ↑n_1) * (W.symbol (midNode c m • ↑n_1) - 1) ∂𝕊‖ ≤ W.height * sphereRuleError W.κ W.rate c N d
  simp only [W.symbol_sub_one (_ • _), Dir.norm_smul, sq_abs, integral_mul_const, mean_fourierWave,
    abs_of_nonneg hd, ← mul_assoc, ← Complex.ofReal_mul] at key
  --> key : ‖… - ∑ x ∈ range N, ↑(sphereWeight c x * bessel 0 (d * midNode c x)) * W.symbolSubOne (midNode c x ^ 2)‖ ≤ …
  have e : Complex.exp ((d * k / 2 : ℝ) * (x * I)) =
      fourierWave (d • n) (-((2⁻¹ : ℝ) • k • Dir.up)) := by
    push_cast [fourierWave, inner_neg_right, real_inner_smul_left, inner_smul_right,
      real_inner_comm Dir.up.1, n, inner_up_direction]
    --> ⊢ Complex.exp (↑d * ↑k / 2 * (↑x * I)) = Complex.exp (- -(2⁻¹ * (↑k * (↑d * ↑x))) * I)
    ring_nf
  rw [Charge.profile, charge_eq, ← Complex.ofReal_sub, ← Complex.sub_re, Complex.norm_real, e,
    add_sub_add_comm, ← sub_mul, ← mul_sub]
  --> ⊢ ‖(2 * (kernelOf (fun x => W.symbol x - 1) (d • direction x 0) - W.tipCharge c N d) * fourierWave (d • direction x 0) (-(2⁻¹ • k • ↑Dir.up)) + (kernelOf (fun p => W.haze (ofSpace (k • ↑Dir.up)) (ofSpace p)) (d • direction x 0) - z)).re‖ ≤ …
  exact (Complex.abs_re_le_norm _).trans (norm_add_le_of_le
    ((norm_mul_le_of_le (norm_mul_le_of_le Complex.norm_two.le key) (norm_fourierWave _ _).le).trans
      (mul_one _).le)
    (hz n (inner_up_direction x 0)))

/-- At high wave numbers only the two points remain. -/
theorem norm_profile_sub_tips (hc : 0 < c) (hN : 1 < W.rate * (c * N) ^ 2)
    (hd : 0 ≤ d) {K x : ℝ} (hK : K ^ 2 ≤ k ^ 2) (hx : x ∈ Set.Icc (-1) 1) :
    ‖Charge.profile (fun n => W.charge (d • n)) k x -
        endProfile (W.tipCharge c N d) (d * k / 2) x‖ ≤
      2 * (W.height * sphereRuleError W.κ W.rate c N d) +
        W.height ^ 2 * exp (-(W.rate / 2) * K ^ 2) * gaussianMass (2 * W.rate) * exp (-(W.κ * d)) /
          (2 * π) ^ 3 := by
  refine le_of_eq_of_le (by rw [add_zero, endProfile])
    (W.norm_profile_sub_le (z := 0) hc hN hd hx fun n _ => ?_)
  --> n : Dir;  x✝ : ⟪↑Dir.up, ↑n⟫ = x
  --> ⊢ ‖kernelOf (fun p => W.haze (ofSpace (k • ↑Dir.up)) (ofSpace p)) (d • ↑n) - 0‖ ≤ …
  have ha := mul_pos two_pos W.rate_pos
  --> ha : 0 < 2 * W.rate
  rw [sub_zero, div_eq_inv_mul _ (_ ^ 3)]
  --> ⊢ ‖…‖ ≤ ((2 * π) ^ 3)⁻¹ * (… * rexp (-(W.κ * d)))
  exact norm_mul_le_of_le (Complex.norm_of_nonneg (by positivity)).le
    (((W.tube_haze (k := K) (by rwa [Dir.norm_smul, sq_abs])).norm_hat_le
      ⟨(integrable_gaussian ha).const_mul _, le_rfl⟩ _).trans_eq
      (by rw [integral_const_mul, integral_gaussian_eq_mass ha, n.norm_smul, abs_of_nonneg hd]))

/-- **The partial waves of the charge**, from `N` spheres for the tips and `P` for the haze. -/
theorem hasWaves {P : ℕ} {s : ℝ} (hc : 0 < c) (hN : 1 < W.rate * (c * N) ^ 2)
    (hs : 0 < s) (hP : 1 < 2 * W.rate * (s * P) ^ 2) (hd : 0 ≤ d) (hk : 0 < k) :
    HasWaves (Charge.profile (fun n => W.charge (d • n)) k) Q.L
      (fun l => (2 * (I ^ l * W.tipCharge c N d).re * (√(2 * l + 1) * bessel l (d * k / 2)) +
        ∑ m ∈ range P, sphereWeight s m * bessel l (d * midNode s m) *
          ∑ i ∈ range Q.size, Q.w l i * ((-I) ^ l * W.hazeAt k (midNode s m) (Q.x i)).re : ℝ))
      (2 * ‖W.tipCharge c N d‖ * √(1 - ∑ l ∈ range Q.L, (√(2 * l + 1) * bessel l (d * k / 2)) ^ 2))
      (2 * (W.height * sphereRuleError W.κ W.rate c N d) +
        W.height ^ 2 * exp (-(W.rate / 2) * k ^ 2) * sphereRuleError W.κ (2 * W.rate) s P d +
        ∑ m ∈ range P, sphereWeight s m * Q.error 4 (2 *
          (W.height ^ 2 * exp (-(W.rate / 2) * k ^ 2) * exp (-(2 * W.rate) * midNode s m ^ 2)) *
          geomTail (arsinh (2 * W.κ / k)) Q.L)) := by
  let a (l) := ∑ m ∈ range P, (sphereWeight s m * bessel l (d * midNode s m) : ℝ) *
    ((-I) ^ l * ∑ i ∈ range Q.size, Q.w l i * W.hazeAt k (midNode s m) (Q.x i))
  refine ((((hasWaves_wave (d * k / 2) Q.L).const_mul (z := 2 * W.tipCharge c N d) le_rfl).add
    (.of_normLe (u := zonalSum Q.L a) (a := a) (ε := 0) (by simpa using .zero))).re.perturb
    (((W.isCharge.scale d).continuous_profile k).sub (by fun_prop)) fun x hx =>
      W.norm_profile_sub_le hc hN hd hx fun n hn => ?_).mono (fun _ _ => rfl)
    (fun l _ => congrArg _ ?_) (by simp) (by rw [mul_zero, zero_add, zero_add, add_assoc])
  -- The haze errs by the rule for the length of `p`, and then by that for its direction.
  --> x : ℝ;  hx : x ∈ Set.Icc (-1) 1;  n : Dir;  hn : ⟪↑Dir.up, ↑n⟫ = x
  --> ⊢ ‖kernelOf (fun p => W.haze (ofSpace (k • ↑Dir.up)) (ofSpace p)) (d • ↑n) - zonalSum Q.L a x‖ ≤ … + …
  · refine (norm_sub_le_norm_sub_add_norm_sub _ _ _).trans
      (add_le_add (norm_kernelOf_sub_le (W.tube_haze (by rw [Dir.norm_smul, sq_abs])) hs hP
        ((n.norm_smul d).trans (abs_of_nonneg hd)).le) ?_)
    --> ⊢ ‖∑ m ∈ range P, ↑(sphereWeight s m) * ∫ (n_1 : Dir), fourierWave (d • ↑n) (midNode s m • ↑n_1) * W.haze (ofSpace (k • ↑Dir.up)) (ofSpace (midNode s m • ↑n_1)) ∂𝕊 - zonalSum Q.L a x‖ ≤ …
    simp only [zonalSum, a, sum_mul]
    --> ⊢ ‖… - ∑ x_1 ∈ range Q.L, ∑ i ∈ range P, ↑(sphereWeight s i * bessel x_1 (d * midNode s i)) * ((-I) ^ x_1 * ∑ i_1 ∈ range Q.size, ↑(Q.w x_1 i_1) * W.hazeAt k (midNode s i) (Q.x i_1)) * ↑(zonal x_1 x)‖ ≤ …
    rw [sum_comm, ← sum_sub_distrib]
    --> ⊢ ‖∑ x_1 ∈ range P, (↑(sphereWeight s x_1) * ∫ (n_1 : Dir), fourierWave (d • ↑n) (midNode s x_1 • ↑n_1) * W.haze (ofSpace (k • ↑Dir.up)) (ofSpace (midNode s x_1 • ↑n_1)) ∂𝕊 - ∑ x_2 ∈ range Q.L, ↑(sphereWeight s x_1 * bessel x_2 (d * midNode s x_1)) * ((-I) ^ x_2 * ∑ i ∈ range Q.size, ↑(Q.w x_2 i) * W.hazeAt k (midNode s x_1) (Q.x i)) * ↑(zonal x_2 x))‖ ≤ …
    refine norm_sum_le_of_le _ fun m _ =>
      (congrArg norm ?_).trans_le ((norm_mul_le_of_le
        (Complex.norm_of_nonneg (r := sphereWeight s m) (by unfold sphereWeight; positivity)).le
        (((Q.normLe (by fun_prop) (W.norm_hazeAt_le _ _) (W.strip_hazeAt hk (midNode s m))).comp
          Dir.up.measurePreserving_inner).norm_mean_le
          (.of_forall fun ω : Dir => (norm_fourierWave (d • n) (midNode s m • ω)).le))).trans_eq
        (by ring))
    --> m : ℕ;  x✝ : m ∈ range P  ⊢ (long)
    simp only [W.haze_eq_hazeAt (ω := Dir.up) (by simp), mul_comm _ (fourierWave _ _), mul_sub,
      zonalSum, mul_sum (range Q.L), mul_left_comm (fourierWave _ _)]
    rw [integral_sub integrable_dir integrable_dir, integral_finsetSum _ fun _ _ => integrable_dir,
      mul_sub, mul_sum]
    exact congrArg _ (sum_congr rfl fun l _ => by
      --> l : ℕ;  x✝ : l ∈ range Q.L
      --> ⊢ ↑(sphereWeight s m * bessel l (d * midNode s m)) * ((-I) ^ l * ∑ i ∈ range Q.size, ↑(Q.w l i) * W.hazeAt k (midNode s m) (Q.x i)) * ↑(zonal l x) = ↑(sphereWeight s m) * ∫ (a : Dir), (∑ i ∈ range Q.size, ↑(Q.w l i) * W.hazeAt k (midNode s m) (Q.x i)) * (fourierWave (d • ↑n) (midNode s m • ↑a) * ↑(zonal l ⟪↑Dir.up, ↑a⟫)) ∂𝕊
      rw [integral_const_mul, mean_fourierWave_mul_zonal, hn, Complex.ofReal_mul]; /-> ⊢ ↑(sphereWeight s m) * ↑(bessel l (d * midNode s m)) * … * ↑(zonal l x) = ↑(sphereWeight s m) * (… * ((-I) ^ l * ↑(bessel l (d * midNode s m)) * ↑(zonal l x))) -/ ring)
  --> l : ℕ;  x✝ : l < Q.L
  --> ⊢ (2 * W.tipCharge c N d * (I ^ l * ↑…) + a l).re = 2 * (I ^ l * W.tipCharge c N d).re * … + ∑ m ∈ range P, sphereWeight s m * bessel l (d * midNode s m) * ∑ i ∈ range Q.size, Q.w l i * ((-I) ^ l * W.hazeAt k (midNode s m) (Q.x i)).re
  · rw [Complex.add_re, ← mul_assoc, Complex.re_mul_ofReal, mul_assoc 2, mul_comm _ (I ^ l),
      ← Complex.ofReal_ofNat]
    --> ⊢ (↑2 * (I ^ l * W.tipCharge c N d)).re * … + (a l).re = …
    simp only [a, mul_sum, mul_left_comm ((-I) ^ l), Complex.re_sum, Complex.re_ofReal_mul]

end Multiplier

end Jellium.TwoSided

end Jellium.Upper.TwoSided.Haze

section Jellium.Upper.TwoSided.ChargeTables

/-!
# The charges of the certificate, and what their tables mean

We read `Sources.py`. Each of its charges is a `ChargeChecks.charge`, which includes its weight in
the sum over the lengths. The tables hold their partial waves (`ChargeChecks.hasWaves`), bound their
sizes (`ChargeChecks.sizes`), and bound the `L²` norm of the Coulomb energy of two of them
(`ChargeChecks.reach`).
-/

open MeasureTheory Real Finset Numerics Jellium.Kick Jellium.Math Jellium.Dipoles
open Complex (I)
open scoped Shortcuts ComplexConjugate RealInnerProductSpace

namespace Jellium.TwoSided

/-- The assertions of `Sources.py`, and those that bound the series in strips. -/
structure ChargeChecks : Prop where
  strips : StripChecks
  theta : up_theta_row < up_cell_rows 3 ∧ 1 / 4 < up_theta_tube ∧ 0 < up_theta_slope ∧
    up_theta_slope < 1
  fine : 0 < up_fine_step ∧ up_fine_strip < up_strips ∧ 0 < up_fine_width
  rule : 0 < up_charge_step ∧ 0 < up_charge_count ∧ 0 < up_charge_degrees
  numbers : ∀ j < up_charge_numbers, 0 < up_charge_number j
  tip : 0 < up_tip_step ∧ 1 < up_theta_rate * (up_tip_step * up_tip_count) ^ 2
  haze : 0 < up_haze_step ∧
    ∀ j < up_charge_numbers, 1 < 2 * up_theta_rate * (up_haze_step * up_haze_count j) ^ 2
  nodes : ∀ i < up_haze_nodes, |up_haze_node i| < 1
  owner : ∀ j < up_charge_numbers, ∀ m < up_haze_count j, up_haze_owner (up_haze_first j + m) = j
  knots : ∀ i < up_removals, ∀ a < up_knots i + 1, ∀ b < a, 0 < |up_knot i a - up_knot i b|
  tubes : ∀ k < 2, 0 < up_reach_tube k ∧ (up_reach_tube k * (2 * up_theta_tube)) ^ 2 < 7
  cutoff : 0 < up_fine_cutoff
  joint : up_knot_strip < up_strips ∧ up_reach_tube 0 ≤ up_strip_width up_knot_strip 1 ∧
    up_strip_rows up_knot_strip 0 = up_strip_rows up_fine_strip 0

theorem up_mid_eq : up_mid = midNode := rfl

theorem up_tube_gain_eq : up_tube_gain = tubeGain := funext fun x => by rw [tubeGain, sinh_eq]; /-> ⊢ up_tube_gain x = x / ((rexp x - rexp (-x)) / 2) -/ rfl

/-- The checker multiplies by powers of `i`. -/
theorem up_quarter_eq (l : ℕ) (z : ℂ) : (I ^ l * z).re = up_quarter l z.re z.im := by
  rw [Complex.I_pow_eq_pow_mod, up_quarter]
  --> ⊢ (I ^ (l % 4) * z).re = if l % 4 = 0 then z.re else if l % 4 = 1 then -z.im else if l % 4 = 2 then -z.re else z.im
  have := l.mod_lt four_pos
  --> this : l % 4 < 4
  interval_cases l % 4 <;> simp

theorem up_tip_size_eq (i : ℕ) : up_tip_size i = 2 * ‖(⟨up_tip i 0, up_tip i 1⟩ : ℂ)‖ := by
  rw [Complex.norm_eq_sqrt_sq_add_sq, up_tip_size]

theorem up_charge_number_eq {j : ℕ} (hj : j < up_charge_count) :
    up_charge_number j = midNode up_charge_step j := ite_eq_left hj

/-- The downward recurrence gives the other Bessel functions of a dozen. -/
theorem up_in_dozen_eq {x : ℝ} (h : 0 < x) (l : ℕ) :
    up_in_dozen l x (up_bessel (12 * (l / 12) + 10 + 1) x) (up_bessel (12 * (l / 12) + 10 + 0) x) =
      bessel l x := by
  simp only [up_in_dozen, up_bessel_eq h, add_zero]
  --> ⊢ up_recur (11 - l % 12) (↑(2 * (12 * (l / 12) + 10) + 1) / x) (-2 / x) (bessel (12 * (l / 12) + 10 + 1) x) (bessel (12 * (l / 12) + 10) x) = bessel l x
  rcases e : 11 - l % 12 with _ | k
  --> e : 11 - l % 12 = 0
  --> ⊢ up_recur 0 … (-2 / x) (bessel (12 * (l / 12) + 10 + 1) x) (bessel (12 * (l / 12) + 10) x) = bessel l x
  · rw [up_recur, ite_eq_left rfl]; congr; /-> ⊢ 12 * (l / 12) + 10 + 1 = l -/ omega
  --> k : ℕ;  e : 11 - l % 12 = k + 1
  --> ⊢ up_recur (k + 1) … (-2 / x) (bessel (12 * (l / 12) + 10 + 1) x) (bessel (12 * (l / 12) + 10) x) = bessel l x
  · rw [Nat.cast_succ, Nat.cast_mul, Nat.cast_two, up_recur_fall h.ne' (by omega)]; congr; /-> ⊢ 12 * (l / 12) + 10 - k = l -/ omega

theorem up_tip_wave_eq {i j : ℕ} (h : 0 < up_tip_phase i j) (l : ℕ) :
    up_tip_wave i j l = √(2 * l + 1) * bessel l (up_tip_phase i j) :=
  congrArg _ (up_in_dozen_eq h l)

/-- The checker's shortcut, for a charge whose size is bounded by a constant, gives the same sum. -/
theorem up_reach_sum_eq (t u s : ℕ) :
    up_reach_sum t u s = ∑ j ∈ range up_charge_count,
      (up_reach_filter s j * (up_charge_size t j * up_charge_size u j) /
        up_mid up_charge_step j) ^ 2 := by
  simp only [mul_div_right_comm (up_reach_filter ..), mul_pow, ← up_reach_weight.eq_1,
    ← up_charge_square.eq_1]
  --> ⊢ up_reach_sum t u s = ∑ x ∈ range up_charge_count, up_reach_weight s x * (up_charge_square t x * up_charge_square u x)
  have flat {t} (h : up_charge_flat t = 1) (j) : up_charge_square t 0 = up_charge_square t j := by
    obtain ⟨a, b, c⟩ := of_not_not (mt (ite_eq_left_iff.1 h) zero_ne_one)
    --> a : up_shells < t;  b : t < up_charges;  c : up_fine_known ≤ up_charge_fine t
    simp [up_charge_square, up_charge_size, up_fine_size, a.not_gt, a.ne', Nat.lt_add_right _ b,
      c.not_gt]
  simp only [up_reach_sum, up_reach_total, sum_mul, mul_assoc]
  --> ⊢ (if up_charge_flat t = 1 then ∑ x ∈ range up_charge_count, up_reach_weight s x * (up_charge_square u x * up_charge_square t 0) else if up_charge_flat u = 1 then ∑ x ∈ range up_charge_count, up_reach_weight s x * (up_charge_square t x * up_charge_square u 0) else …) = ∑ x ∈ range up_charge_count, up_reach_weight s x * (up_charge_square t x * up_charge_square u x)
  split_ifs with h h <;> refine sum_congr rfl fun j _ => ?_
  --> h : up_charge_flat t = 1;  j : ℕ;  x✝ : j ∈ range up_charge_count
  --> ⊢ up_reach_weight s j * (up_charge_square u j * up_charge_square t 0) = up_reach_weight s j * (up_charge_square t j * up_charge_square u j)
  exacts [by rw [flat h j, mul_comm (up_charge_square u j)], by rw [flat h j], rfl]

theorem Multiplier.profile_neg (W : Multiplier) (d k : ℝ) {c : ℝ} (hc : c ∈ Set.Icc (-1) 1) :
    (W.ofLength d).profile k (-c) = (W.ofLength (-d)).profile k c := by
  have := (W.isCharge_ofLength d).eq_profile (-⟨direction c 0, by simp [norm_direction hc]⟩) .up k
  --> this : W.ofLength d (↑(-⟨direction c 0, ⋯⟩)) (k • ↑Dir.up) = (W.ofLength d).profile k ⟪↑Dir.up, ↑(-⟨direction c 0, ⋯⟩)⟫
  simpa only [coe_neg_sphere, inner_neg_right, inner_up_direction, Charge.profile, ofLength,
    smul_neg, neg_smul] using this.symm

namespace ChargeChecks

variable (h : ChargeChecks) {j t : ℕ}

/-- The multiplier of the certificate. -/
noncomputable def multiplier : Multiplier where
  θ := series 3
  κ := up_theta_tube
  slope := up_theta_slope
  swing := up_theta_swing
  mass := up_strip_integral 3 up_theta_row 1 2
  width_pos := (h.strips.hasCells 3 (by decide)).width
  lt_κ := h.theta.2.1
  slope_mem := h.theta.2.2
  im_le := abs_im_series_le h.strips (by decide) h.theta.1
  endShare_le := by
    --> ⊢ Growth.OnStrip (series 3).extend up_theta_tube Growth.endShare (up_strip_integral 3 up_theta_row 1 2)
    simpa +unfoldPartialApp [Growth.endShare] using
      (h.strips.hasCells 3 (by decide)).onStrip_endShare
        (σ := up_theta_tube) h.theta.1 le_rfl zero_le_two one_ne_zero

/-- A combination of the inner lengths, and of their reverses. -/
noncomputable def gather (w : ℕ → ℕ → ℝ) : Charge :=
  fun n q => ∑ i ∈ range up_fine_inner,
    (w i 0 * h.multiplier.ofLength (midNode up_fine_step i) n q +
      w i 1 * h.multiplier.ofLength (-midNode up_fine_step i) n q)

/-- Charge number `t`, times its weight. First come the solved shells, the point and the outer
lengths, and then the inner lengths and the helpers, which interpolation removes. -/
noncomputable def charge (t : ℕ) : Charge :=
  if t < up_shells then h.gather (up_knot_weight · t)
  else if t = up_shells then fun _ _ => 1
  else if t < up_charges + up_fine_inner then
    fun n q => up_fine_weight (up_charge_fine t) *
      h.multiplier.ofLength (midNode up_fine_step (up_charge_fine t)) n q
  else h.gather (up_knot_weight · (up_posts_left (t - up_charges)))

theorem isCharge_post (a : ℕ) :
    IsCharge (2 * up_theta_tube) (up_post_peak a) (h.gather (up_knot_weight · a)) := by
  have c : ∀ d, IsCharge (2 * up_theta_tube) up_theta_peak _ := h.multiplier.isCharge_ofLength
  --> c : ∀ (d : ℝ), IsCharge (2 * up_theta_tube) up_theta_peak (h.multiplier.ofLength d)
  simp only [up_post_peak, up_knot_size, add_mul]
  --> ⊢ IsCharge (2 * up_theta_tube) (∑ i ∈ range up_fine_inner, (|up_knot_weight i a 0| * up_theta_peak + |up_knot_weight i a 1| * up_theta_peak)) …
  exact .sum (c 0).pos fun _ => ((c _).const_mul _).add ((c _).const_mul _)

/-- The transform of each charge is bounded in a tube. -/
theorem isCharge (t : ℕ) : IsCharge (2 * up_theta_tube) (up_charge_peak t) (h.charge t) := by
  have c : ∀ d, IsCharge (2 * up_theta_tube) up_theta_peak _ := h.multiplier.isCharge_ofLength
  --> c : ∀ (d : ℝ), IsCharge (2 * up_theta_tube) up_theta_peak (h.multiplier.ofLength d)
  unfold up_charge_peak charge
  split_ifs
  --> h✝ : t < up_shells
  --> ⊢ IsCharge (2 * up_theta_tube) (up_post_peak t) (h.gather fun x => up_knot_weight x t)
  exacts [h.isCharge_post _, .const (c 0).pos norm_one.le, (c _).const_mul _, h.isCharge_post _]

/-- All charges but the point are neutral. -/
theorem charge_zero (ht : t ≠ up_shells) (n : Space) : h.charge t n 0 = 0 := by
  rw [charge, ite_eq_right ht]
  --> ⊢ (if t < up_shells then h.gather fun x => up_knot_weight x t else if t < up_charges + up_fine_inner then fun n q => ↑(up_fine_weight (up_charge_fine t)) * h.multiplier.ofLength (midNode up_fine_step (up_charge_fine t)) n q else h.gather fun x => up_knot_weight x (up_posts_left (t - up_charges))) n 0 = 0
  split_ifs <;> simp [gather, Multiplier.ofLength, Multiplier.charge_zero]

/-- The transforms of the charges are real. -/
theorem conj_charge (t : ℕ) (n q : Space) : conj (h.charge t n q) = h.charge t n q := by
  unfold charge
  split_ifs <;> simp only [gather, Multiplier.ofLength, Multiplier.charge_eq, map_sum, map_add,
    map_mul, map_one, Complex.conj_ofReal]

/-! ### Partial waves -/

theorem symbolSubOne_eq (x : ℝ) :
    h.multiplier.symbolSubOne x = ⟨cos (up_series 3 x) - 1, sin (up_series 3 x)⟩ := by
  simp [Multiplier.symbolSubOne, multiplier, ← (up_series_eq_ofSq 3 x).1, Complex.ext_iff]

theorem tipCharge_eq (i : ℕ) :
    h.multiplier.tipCharge up_tip_step up_tip_count (midNode up_fine_step i) =
      ⟨up_tip i 0, up_tip i 1⟩ := by
  simp only [Multiplier.tipCharge, symbolSubOne_eq, Complex.ext_iff, Complex.re_sum, Complex.im_sum,
    Complex.re_ofReal_mul, Complex.im_ofReal_mul,
    ← up_bessel_eq (mul_pos (midNode_pos h.fine.1 i) (midNode_pos h.tip.1 _))]
  --> ⊢ ∑ x ∈ range up_tip_count, sphereWeight up_tip_step x * up_bessel 0 (midNode up_fine_step i * midNode up_tip_step x) * (cos (up_series 3 (midNode up_tip_step x ^ 2)) - 1) = up_tip i 0 ∧ ∑ x ∈ range up_tip_count, sphereWeight up_tip_step x * up_bessel 0 (midNode up_fine_step i * midNode up_tip_step x) * sin (up_series 3 (midNode up_tip_step x ^ 2)) = up_tip i 1
  exact ⟨rfl, rfl⟩

/-- The mirror image of a node contributes as much as the node. -/
theorem haze_wave_eq (l : ℕ) {m : ℕ} (hj : j < up_charge_numbers) (hm : m < up_haze_count j) :
    up_haze_wave l (up_haze_first j + m) =
      ∑ i ∈ range up_haze_nodes, up_haze_weight l i * ((-I) ^ l *
        h.multiplier.hazeAt (up_charge_number j) (midNode up_haze_step m) (up_haze_node i)).re := by
  have part (z : ℂ) : ((-I) ^ l * z).re = up_quarter l z.re (-z.im) := by
    rw [← Complex.conj_re, map_mul, map_pow, Complex.conj_neg_I, up_quarter_eq]; /-> ⊢ up_quarter l ((starRingEnd ℂ) z).re ((starRingEnd ℂ) z).im = up_quarter l z.re (-z.im) -/ rfl
  simp only [up_haze_wave, up_haze_sample, h.owner j hj m hm, Nat.add_sub_cancel_left,
    up_haze_nodes, sum_range_add, ← sum_add_distrib, mul_sum]
  refine sum_congr rfl fun i hi => ?_
  --> i : ℕ;  hi : i ∈ range up_haze_half  ⊢ (long)
  simp only [up_haze_weight, up_haze_node, mem_range.1 hi, (Nat.le_add_right _ i).not_gt, reduceIte,
    Nat.add_sub_cancel_left, part, Multiplier.hazeAt, mul_neg, ← sub_eq_add_neg, sub_neg_eq_add,
    symbolSubOne_eq, up_mid_eq, neg_one_pow_eq_pow_mod_two (n := l), up_quarter,
    ← Nat.mod_mod_of_dvd l (by decide : 2 ∣ 4)]
  generalize up_series 3 (_ + _) = a, up_series 3 (_ - _) = b
  --> a b : ℝ  ⊢ (long)
  have := l.mod_lt four_pos
  --> this : l % 4 < 4  ⊢ (long)
  interval_cases l % 4 <;> simp [up_haze_symbol, cos_sub, sin_sub] <;> ring

/-- The tables hold the partial waves of the charge of each fine length. -/
theorem hasWaves_fine (i : ℕ) (hj : j < up_charge_numbers) :
    HasWaves ((h.multiplier.ofLength (midNode up_fine_step i)).profile (up_charge_number j))
      up_charge_degrees (up_fine_wave i j ·) (up_fine_rest i j) (up_fine_error i j) := by
  have hd := midNode_pos h.fine.1 i
  --> hd : 0 < midNode up_fine_step i
  have key := h.multiplier.hasWaves ⟨_, _, _, up_haze_weight, h.rule.2.2, h.nodes⟩
    h.tip.1 h.tip.2 h.haze.1 (h.haze.2 j hj) hd.le (h.numbers j hj)
  have tips := up_tip_wave_eq (i := i) (j := j) (half_pos (mul_pos hd (h.numbers j hj)))
  --> tips : ∀ (l : ℕ), up_tip_wave i j l = √(2 * ↑l + 1) * bessel l (up_tip_phase i j)
  simp only [tipCharge_eq, up_quarter_eq, Complex.norm_eq_sqrt_sq_add_sq, Sampler.error, zonal,
    ← up_in_dozen_eq (mul_pos hd (midNode_pos h.haze.1 _)), legendre, ← up_stride_start] at key
  simp only [up_fine_wave, up_fine_rest, tips]
  --> ⊢ HasWaves … up_charge_degrees (fun x => ↑(2 * up_quarter x (up_tip i 0) (up_tip i 1) * (√(2 * ↑x + 1) * bessel x (up_tip_phase i j)) + ∑ m ∈ range (up_haze_count j), up_haze_bessel x i m * up_haze_wave x (up_haze_first j + m))) (up_tip_size i * √(1 - ∑ x ∈ range up_charge_degrees, (√(2 * ↑x + 1) * bessel x (up_tip_phase i j)) ^ 2 + 1e-14)) (up_fine_error i j)
  refine key.mono (fun _ _ => rfl)
    (fun l _ => congrArg _ (congrArg _ (sum_congr rfl fun m hm =>
      congrArg _ (h.haze_wave_eq l hj (mem_range.1 hm)).symm)))
    (mul_le_mul_of_nonneg_left (sqrt_le_sqrt (le_add_of_nonneg_right (by norm_num)))
      (by positivity)) ?_
  push_cast [up_fine_error, up_haze_error, up_haze_skew]
  rfl

/-- The tables hold the partial waves of the combination that a length collects. -/
theorem hasWaves_post (t : ℕ) (hj : j < up_charge_numbers) :
    HasWaves ((h.gather (up_knot_weight · t)).profile (up_charge_number j)) up_charge_degrees
      (up_charge_wave t j ·) (up_charge_rest t j) (up_charge_error t j) := by
  refine (HasWaves.sum (N := up_fine_inner) fun i =>
    ((h.hasWaves_fine i hj).const_mul (Complex.norm_real (up_knot_weight i t 0)).le).add
      ((h.hasWaves_fine i hj).comp_neg.const_mul
        (Complex.norm_real (up_knot_weight i t 1)).le)).mono
    (fun c hc => ?_) (fun l _ => ?_) ?_ ?_
  --> c : ℝ;  hc : c ∈ Set.Icc (-1) 1
  --> ⊢ ∑ i ∈ range up_fine_inner, (↑(up_knot_weight i t 0) * (h.multiplier.ofLength (midNode up_fine_step i)).profile (up_charge_number j) c + ↑(up_knot_weight i t 1) * (h.multiplier.ofLength (midNode up_fine_step i)).profile (up_charge_number j) (-c)) = … (up_charge_number j) c
  · simp only [Multiplier.profile_neg _ _ _ hc]; /-> ⊢ ∑ x ∈ range up_fine_inner, (↑(up_knot_weight x t 0) * (h.multiplier.ofLength (midNode up_fine_step x)).profile (up_charge_number j) c + ↑(up_knot_weight x t 1) * (h.multiplier.ofLength (-midNode up_fine_step x)).profile (up_charge_number j) c) = … -/ rfl
  --> l : ℕ;  x✝ : l < up_charge_degrees
  --> ⊢ ∑ i ∈ range up_fine_inner, (↑(up_knot_weight i t 0) * ↑(up_fine_wave i j l) + ↑(up_knot_weight i t 1) * ((-1) ^ l * ↑(up_fine_wave i j l))) = ↑(up_charge_wave t j l)
  · push_cast [up_charge_wave, up_knot_parity, ← neg_one_pow_eq_pow_mod_two, add_mul, mul_assoc]
    --> ⊢ … = ∑ x ∈ range up_fine_inner, (↑(up_knot_weight x t 0) * ↑(up_inner_wave l j x) + ↑(up_knot_weight x t 1) * ((-1) ^ l * ↑(up_inner_wave l j x)))
    rfl
  --> ⊢ ∑ i ∈ range up_fine_inner, (‖up_knot_weight i t 0‖ * up_fine_rest i j + ‖up_knot_weight i t 1‖ * up_fine_rest i j) ≤ up_charge_rest t j
  all_goals simp only [← add_mul]; rfl

/-- The tables hold the partial waves of the charge of each solved shell. -/
theorem hasWaves (ht : t < up_shells) (hj : j < up_charge_numbers) :
    HasWaves ((h.charge t).profile (up_charge_number j)) up_charge_degrees (up_charge_wave t j ·)
      (up_charge_rest t j) (up_charge_error t j) := by
  rw [charge, ite_eq_left ht]; /-> ⊢ HasWaves ((h.gather fun x => up_knot_weight x t).profile (up_charge_number j)) up_charge_degrees (fun x => ↑(up_charge_wave t j x)) (up_charge_rest t j) (up_charge_error t j) -/ exact h.hasWaves_post t hj

/-! ### Sizes -/

theorem norm_sub_tips (i : ℕ) {k : ℕ} {c : ℝ} (hj : k ≤ j) (hc : c ∈ Set.Icc (-1) 1) :
    ‖(h.multiplier.ofLength (midNode up_fine_step i)).profile (midNode up_charge_step j) c -
      endProfile ⟨up_tip i 0, up_tip i 1⟩
        (midNode up_fine_step i * midNode up_charge_step j / 2) c‖ ≤ up_fine_haze i k := by
  have := h.rule.1
  --> this : 0 < up_charge_step
  rw [← h.tipCharge_eq]
  --> ⊢ ‖… - endProfile (h.multiplier.tipCharge up_tip_step up_tip_count (midNode up_fine_step i)) … c‖ ≤ up_fine_haze i k
  exact h.multiplier.norm_profile_sub_tips (K := midNode up_charge_step k) h.tip.1 h.tip.2
    (midNode_pos h.fine.1 i).le (by unfold midNode; gcongr) hc

include h in
/-- Beyond the midpoint rule, a charge is little more than its tips. -/
theorem normLe_of_tips {f : ℝ → ℂ} {α : ℕ → ℂ} {a : ℕ → ℝ} {d ε : ℝ} {N : ℕ} (hf : Continuous f)
    (hj : up_charge_count ≤ j) (hd : 0 < d) (ha : ∀ i, 2 * ‖α i‖ ≤ a i)
    (hε : ∀ c ∈ Set.Icc (-1) 1,
      ‖f c - ∑ i ∈ range N, endProfile (α i) (midNode d i * midNode up_charge_step j / 2) c‖ ≤ ε) :
    NormLe heightMeasure f (up_tips_beyond d (∑ i ∈ range N, a i ^ 2 / 2) + ε) :=
  have step := h.rule.1
  ((normLe_sum_endProfile ha (midNode_pos step up_charge_count) (k := midNode up_charge_step j)
    (by unfold midNode; gcongr) hd N).add (.of_bound (by fun_prop) (ae_height.mono hε))).congr
    fun _ => add_sub_cancel ..

/-- The size of a fine charge comes from its table, and beyond that from bounds on its tips and its
haze. -/
theorem sizes_fine (i : ℕ) :
    (h.multiplier.ofLength (midNode up_fine_step i)).Sizes up_charge_step up_charge_count
      (up_fine_size i) := fun j => by
  --> ⊢ NormLe heightMeasure ((h.multiplier.ofLength (midNode up_fine_step i)).profile (midNode up_charge_step j)) (up_fine_size i (min j up_charge_count))
  by_cases hj : j < up_charge_count ∧ i < up_fine_known
  --> hj : j < up_charge_count ∧ i < up_fine_known
  · simpa [hj, hj.1.le, up_fine_size, up_inner_wave, up_charge_number_eq] using
      (h.hasWaves_fine i (Nat.lt_add_right _ hj.1)).normLe
  --> hj : ¬(j < up_charge_count ∧ i < up_fine_known)
  rw [up_fine_size, ite_eq_right (by omega)]
  --> ⊢ NormLe heightMeasure … (if i < up_fine_known then up_tips_beyond (2 * up_mid up_fine_step i) (up_tip_size i ^ 2 / 2) + up_fine_haze i (min j up_charge_count) else up_theta_peak * rexp (-(up_theta_tube * up_mid up_fine_step i)))
  have cont := (h.multiplier.isCharge_ofLength (midNode up_fine_step i)).continuous_profile
  --> cont : ∀ (k : ℝ), Continuous ((h.multiplier.ofLength (midNode up_fine_step i)).profile k)
  split_ifs
  --> h✝ : i < up_fine_known  ⊢ NormLe heightMeasure … (… + …)
  · rw [← sum_range_one fun _ => up_tip_size i ^ 2 / 2]
    --> ⊢ NormLe heightMeasure … (up_tips_beyond (2 * up_mid up_fine_step i) (∑ k ∈ range 1, up_tip_size i ^ 2 / 2) + …)
    refine h.normLe_of_tips (j := j) (cont _) (by omega) (mul_pos two_pos (midNode_pos h.fine.1 i))
      (fun _ => (up_tip_size_eq i).ge) fun c hc => ?_
    --> c : ℝ;  hc : c ∈ Set.Icc (-1) 1
    --> ⊢ ‖… (midNode up_charge_step j) c - ∑ i_1 ∈ range 1, endProfile { re := up_tip i 0, im := up_tip i 1 } (midNode (2 * up_mid up_fine_step i) i_1 * midNode up_charge_step j / 2) c‖ ≤ …
    simpa [up_mid_eq, midNode.eq_1 _ 0, mul_comm (2 : ℝ)] using
      h.norm_sub_tips i (min_le_left j _) hc
  --> h✝ : ¬i < up_fine_known  ⊢ NormLe heightMeasure … (up_theta_peak * …)
  · refine .of_bound (cont _).aestronglyMeasurable
      (ae_height.mono fun c hc => (h.multiplier.norm_charge_le_peak _ _).trans_eq ?_)
    --> c : ℝ;  hc : c ∈ Set.Icc (-1) 1
    --> ⊢ h.multiplier.peak * rexp (-(h.multiplier.κ * ‖midNode up_fine_step i • direction c 0‖)) = up_theta_peak * …
    rw [norm_smul, norm_direction hc, mul_one, norm_of_nonneg (midNode_pos h.fine.1 i).le]
    --> ⊢ h.multiplier.peak * rexp (-(h.multiplier.κ * midNode up_fine_step i)) = …
    rfl

/-- One number bounds a collected charge at all wave numbers beyond the tables. -/
theorem normLe_beyond (t : ℕ) (hj : up_charge_count ≤ j) :
    NormLe heightMeasure ((h.gather (up_knot_weight · t)).profile (midNode up_charge_step j))
      (up_charge_beyond t) := by
  let α (i) : ℂ := ⟨up_tip i 0, up_tip i 1⟩
  refine h.normLe_of_tips ((h.isCharge_post t).continuous_profile _) hj h.fine.1
    (α := fun i => up_knot_weight i t 0 * α i + up_knot_weight i t 1 * conj (α i)) (fun i => by
      --> i : ℕ
      --> ⊢ 2 * ‖↑(up_knot_weight i t 0) * α i + ↑(up_knot_weight i t 1) * (starRingEnd ℂ) (α i)‖ ≤ up_knot_size i t * up_tip_size i
      grw [norm_add_le]
      --> ⊢ 2 * (‖↑(up_knot_weight i t 0) * α i‖ + ‖…‖) ≤ up_knot_size i t * up_tip_size i
      simp only [norm_mul, Complex.norm_conj, Complex.norm_real, norm_eq_abs, up_tip_size_eq,
        up_knot_size]
      --> ⊢ 2 * (|up_knot_weight i t 0| * ‖α i‖ + |up_knot_weight i t 1| * ‖α i‖) ≤ (|up_knot_weight i t 0| + |up_knot_weight i t 1|) * (2 * ‖{ re := up_tip i 0, im := up_tip i 1 }‖)
      linarith) fun c hc => ?_
  --> c : ℝ;  hc : c ∈ Set.Icc (-1) 1
  --> ⊢ ‖… (midNode up_charge_step j) c - ∑ i ∈ range up_fine_inner, endProfile (↑(up_knot_weight i t 0) * α i + ↑(up_knot_weight i t 1) * (starRingEnd ℂ) (α i)) (midNode up_fine_step i * midNode up_charge_step j / 2) c‖ ≤ ∑ i ∈ range up_fine_inner, up_knot_size i t * up_fine_haze i up_charge_count
  rw [Charge.profile, gather, ← sum_sub_distrib]
  refine norm_sum_le_of_le _ fun i _ => (congrArg norm ?_).trans_le
    ((norm_add_le_of_le (norm_mul_le_of_le (Complex.norm_real _).le (h.norm_sub_tips i hj hc))
      (norm_mul_le_of_le (Complex.norm_real _).le
        (h.norm_sub_tips (c := -c) i hj ⟨neg_le_neg hc.2, neg_le.1 hc.1⟩))).trans_eq
      (add_mul ..).symm)
  --> i : ℕ;  x✝ : i ∈ range up_fine_inner  ⊢ (long)
  rw [Multiplier.profile_neg _ _ _ hc]
  simp only [Charge.profile, endProfile_eq, map_add, map_mul, Complex.conj_ofReal,
    Complex.conj_conj, Complex.ofReal_neg, neg_mul, mul_neg, neg_neg]
  ring

theorem sizes_post (a : ℕ) :
    (h.gather (up_knot_weight · a)).Sizes up_charge_step up_charge_count (up_post_size a) := by
  intro j
  --> j : ℕ
  --> ⊢ NormLe heightMeasure (….profile (midNode up_charge_step j)) (up_post_size a (min j up_charge_count))
  rcases lt_or_ge j up_charge_count with hj | hj
  --> hj : j < up_charge_count
  · simpa [up_post_size, hj, hj.le, up_charge_number_eq] using
      (h.hasWaves_post a (Nat.lt_add_right _ hj)).normLe
  --> hj : up_charge_count ≤ j
  · rw [up_post_size, ite_eq_right (by omega)]; /-> ⊢ NormLe heightMeasure … (up_charge_beyond a) -/ exact h.normLe_beyond a hj

/-- The tables bound the root mean square of each transform. -/
theorem sizes (t : ℕ) : (h.charge t).Sizes up_charge_step up_charge_count (up_charge_size t) := by
  intro j
  --> j : ℕ
  --> ⊢ NormLe heightMeasure ((h.charge t).profile (midNode up_charge_step j)) (up_charge_size t (min j up_charge_count))
  unfold up_charge_size charge
  split_ifs
  --> h✝ : t < up_shells
  --> ⊢ NormLe heightMeasure ((h.gather fun x => up_knot_weight x t).profile (midNode up_charge_step j)) (up_post_size t (min j up_charge_count))
  exacts [h.sizes_post _ j, .of_bound aestronglyMeasurable_const (.of_forall fun _ => norm_one.le),
    (h.sizes_fine _ j).const_mul (Complex.norm_real _).le, h.sizes_post _ j]

/-! ### The Coulomb energy of two charges -/

/-- The checker bounds the `L²` norm of the Coulomb energy of two charges. -/
theorem rmsReach (ht : t ≠ up_shells) (u : ℕ) :
    RmsReach (h.charge t) (h.charge u) (up_reach_norm t u 0) := by
  have := (h.isCharge t).reach_filter (M := exp (2 * up_theta_tube * (0 : ℕ))) (m := fun _ => 1)
    (μ := fun _ => 1) (h.isCharge u) (h.charge_zero ht) (h.sizes t) (h.sizes u) h.rule.1 h.rule.2.1
    (.const (h.isCharge t).pos (by simp)) (fun _ => rfl) (by simp)
  --> this : RmsReach (fun n q => ↑1 * h.charge t n q) (h.charge u) (potentialNorm up_charge_step (2 * up_theta_tube) (rexp (2 * up_theta_tube * ↑0) * (up_charge_peak t * up_charge_peak u)) up_charge_count fun j => 1 * (up_charge_size t j * up_charge_size u j))
  simp only [Complex.ofReal_one, one_mul (M := ℂ)] at this
  --> this : RmsReach (fun n q => h.charge t n q) (h.charge u) …
  simp only [up_reach_norm, up_reach_sum_eq, up_reach_filter, Nat.not_lt_zero, reduceIte]
  exact this

/-- A correlation that is analytic in the distance hardly sees the high wave numbers. -/
theorem reach_tube {f : Space × Space → Space → ℂ} {k : ℕ} {ε : ℝ} (ht : t ≠ up_shells) (u : ℕ)
    (hk : k < 2) (hf : IsFamily f)
    (hε : ∀ n n' ω : Dir, StripL2 (up_reach_tube k) (fun _ => ε) fun t r => f (n, n') (r + t • ω)) :
    ‖coupling (h.charge t) (h.charge u) f‖ ≤ up_reach_norm t u (up_reach_ball + 1 + k) * ε := by
  simp (disch := omega) only [up_reach_norm, up_reach_sum_eq, up_reach_filter, ite_eq_left,
    up_tube_filter, Nat.add_sub_cancel_left]
  exact (h.isCharge t).reach_tube (h.isCharge u) (h.charge_zero ht) (h.sizes t) (h.sizes u)
    h.rule.1 h.rule.2.1 (h.tubes k hk).2 hf hε

/-- The `L²` norm of the Coulomb energy of two charges, over the distances beyond `X`. -/
theorem reach_distant (ht : t ≠ up_shells) (u X : ℕ) :
    Reach (h.charge t) (h.charge u) X (up_distant_norm t u X) := by
  unfold up_distant_norm
  --> ⊢ Reach (h.charge t) (h.charge u) (↑X) (have s := min X up_reach_ball - up_reach_start t; have tube := 2 * up_theta_tube; up_reach_norm t u s + if s = 0 then 0 else √(up_tube_gain (2 * tube * ↑X)) * (up_charge_peak t * up_charge_peak u * (rexp (tube * ↑s) * √(4 * π * ↑s))))
  extract_lets s tube
  --> s : ℕ;  tube : ℝ  ⊢ Reach (h.charge t) (h.charge u) (↑X) (up_reach_norm t u s + …)
  split_ifs with hs
  --> hs : s = 0  ⊢ Reach (h.charge t) (h.charge u) (↑X) (up_reach_norm t u s + 0)
  · rw [hs, add_zero]
    --> ⊢ Reach (h.charge t) (h.charge u) (↑X) (up_reach_norm t u 0)
    exact (h.rmsReach ht u).reach
  --> hs : ¬s = 0  ⊢ Reach (h.charge t) (h.charge u) (↑X) (up_reach_norm t u s + …)
  simp only [up_reach_norm, up_reach_sum_eq, up_reach_filter, up_tube_gain_eq, ite_eq_right hs,
    ite_eq_right (show ¬up_reach_ball < s by omega)]
  exact (h.isCharge t).reach_far (h.isCharge u) (h.charge_zero ht) (h.sizes t)
    (h.sizes u) h.rule.1 h.rule.2.1 (Nat.cast_pos.2 (by omega)) (Nat.cast_pos.2 (by omega))

/-- The checker bounds the `L²` norm of the Coulomb energy of two charges, outside any ball. -/
theorem reach (ht : t ≠ up_shells) (u X : ℕ) :
    Reach (h.charge t) (h.charge u) X (up_coulomb_norm t u X) := by
  have whole : Reach _ _ X _ :=
    fun _ _ hf hε _ => h.reach_distant ht u 0 hf hε (by simp [not_lt_of_ge])
  --> whole : Reach (h.charge t) (h.charge u) (↑X) (up_distant_norm t u 0)
  rw [up_coulomb_norm]
  --> ⊢ Reach (h.charge t) (h.charge u) (↑X) (if X ≤ up_reach_start t then up_distant_norm t u 0 else min (up_distant_norm t u 0) (up_distant_norm t u X))
  split_ifs
  --> h✝ : X ≤ up_reach_start t  ⊢ Reach (h.charge t) (h.charge u) (↑X) (up_distant_norm t u 0)
  exacts [whole, min_rec' (Reach _ _ _) whole (h.reach_distant ht u X)]

theorem charge_inner {i : ℕ} (hi : i < up_fine_inner) :
    h.charge (up_charges + i) =
      (fun n q => up_fine_weight i * h.multiplier.ofLength (midNode up_fine_step i) n q) ∧
    up_charge_length (up_charges + i) = midNode up_fine_step i := by
  simp [charge, up_charge_length, up_charge_fine,
    show ¬up_charges + i < up_shells ∧ up_charges + i ≠ up_shells by unfold up_charges; /-> ⊢ ¬up_shells + (1 + up_fine_outer) + i < up_shells ∧ up_shells + (1 + up_fine_outer) + i ≠ up_shells -/ omega,
    up_mid_eq, hi]

/-- The contribution of the charges `t` and `u`. -/
noncomputable def energy (Γ : Dipole → Dipole → ℂ) (t u : ℕ) : ℂ :=
  coupling (h.charge t) (h.charge u) (onShells Γ (up_charge_length t) (up_charge_length u))

variable {Γ : Dipole → Dipole → ℂ} (hΓ : IsCorrelation Γ)
include hΓ

theorem energy_comm (hs : ∀ A B, Γ B A = Γ A B) (t u : ℕ) : h.energy Γ t u = h.energy Γ u t := by
  rw [energy, hΓ.coupling_comm, funext₂ hs, energy]

/-- The energy is linear in the charge, and to reverse a charge is to reverse its dipole. -/
theorem coupling_gather (w : ℕ → ℕ → ℝ) (u : ℕ) (d d' : ℝ) :
    let E (i d) :=
      coupling (h.multiplier.ofLength (midNode up_fine_step i)) (h.charge u) (onShells Γ d d')
    coupling (h.gather w) (h.charge u) (onShells Γ d d') =
      ∑ i ∈ range up_fine_inner, (w i 0 * E i d + w i 1 * E i (-d)) := by
  have b := (h.isCharge u).bdd
  --> b : (h.charge u).Bdd
  have c (w d) := (h.multiplier.isCharge_ofLength d).const_mul w
  --> c : ∀ (w d : ℝ), IsCharge (2 * h.multiplier.κ) (|w| * h.multiplier.peak) fun n q => ↑w * h.multiplier.ofLength d n q
  refine (sum_coupling (fun _ => ((c _ _).add (c _ _)).bdd) b (hΓ.shells _ _)).trans
    (sum_congr rfl fun i _ => ?_)
  --> i : ℕ;  x✝ : i ∈ range up_fine_inner
  --> ⊢ coupling (fun n q => ↑(w i 0) * h.multiplier.ofLength (midNode up_fine_step i) n q + ↑(w i 1) * h.multiplier.ofLength (-midNode up_fine_step i) n q) (h.charge u) (onShells Γ d d') = ↑(w i 0) * (fun i d => …) i d + ↑(w i 1) * (fun i d => coupling (h.multiplier.ofLength (midNode up_fine_step i)) (h.charge u) (onShells Γ d d')) i (-d)
  simp only [add_coupling (c _ _).bdd (c _ _).bdd b (hΓ.shells _ _), mul_coupling,
    hΓ.coupling_neg (h.multiplier.isCharge_ofLength _).bdd b]
  --> ⊢ ↑(w i 0) * … + ↑(w i 1) * coupling (h.multiplier.ofLength (-midNode up_fine_step i)) (h.charge u) (onShells Γ d d') = ↑(w i 0) * … + ↑(w i 1) * coupling (fun n => h.multiplier.ofLength (midNode up_fine_step i) (-n)) (h.charge u) (onShells Γ d d')
  unfold Multiplier.ofLength
  simp only [smul_neg, neg_smul]

end ChargeChecks

end Jellium.TwoSided

end Jellium.Upper.TwoSided.ChargeTables

section Jellium.Upper.TwoSided.FlatTop

/-!
# An entire window with a flat top

The probability that a Poisson variable of mean `α r²` is at most `N` falls from one to zero near
`r = √(N / α)`, within a distance of about `1 / √α`.

However wide this window is, an imaginary shift by `Y` enlarges it by at most `exp (2 α Y²)`
(`tube_flatTop`, `flatBound_le`). So it hardly harms the midpoint rule. The energy that it leaves
out is bounded in `norm_coupling_sub_flatTop`.
-/

open MeasureTheory Real Finset Jellium.Kick Jellium.Math Jellium.Growth Jellium.Dipoles
open scoped Shortcuts

namespace Jellium.TwoSided

/-- The probability that a Poisson variable of mean `t` is at most `N`. -/
noncomputable def poissonBelow (N : ℕ) (t : ℝ) : ℝ :=
  exp (-t) * ∑ n ∈ range (N + 1), t ^ n / n.factorial

/-- The window with the rate `α` and the degree `N`. -/
noncomputable def flatTop (α : ℝ) (N : ℕ) (r : ℝ) : ℝ := poissonBelow N (α * r ^ 2)

/-- The integral of `flatTop` over space. -/
noncomputable def flatVolume (α : ℝ) (N : ℕ) : ℝ :=
  ∑ n ∈ range (N + 1), gaussianMass α * ∏ i ∈ range n, (i + 3 / 2 : ℝ) / (i + 1)

/-- A bound on `flatTop` in a tube of width `Y`, between the radii `r` and `r'`. -/
noncomputable def flatBound (α : ℝ) (N : ℕ) (Y r r' : ℝ) : ℝ :=
  min (exp (2 * α * Y ^ 2) * flatTop α N √(r ^ 2 + Y ^ 2))
    (1 + exp (2 * α * Y ^ 2) * (1 - flatTop α N √(r' ^ 2 + Y ^ 2)))

variable {N : ℕ} {α s t v Y : ℝ}

/-- This is why the window falls with the distance. -/
theorem poissonBelow_anti (hs : 0 ≤ s) (h : s ≤ t) : poissonBelow N t ≤ poissonBelow N s := by
  have hd (t) : HasDerivAt (poissonBelow N) (-(exp (-t) * (t ^ N / N.factorial))) t := by
    unfold poissonBelow
    --> ⊢ HasDerivAt (fun t => rexp (-t) * ∑ n ∈ range (N + 1), t ^ n / ↑n.factorial) … t
    induction N with
    --> ⊢ HasDerivAt (fun t => rexp (-t) * ∑ n ∈ range (0 + 1), t ^ n / ↑n.factorial) (-(rexp (-t) * (t ^ 0 / ↑(Nat.factorial 0)))) t
    | zero => simpa using (hasDerivAt_neg t).exp
    | succ N ih =>
      --> ih : HasDerivAt (fun t => rexp (-t) * ∑ n ∈ range (N + 1), t ^ n / ↑n.factorial) (-(rexp (-t) * (t ^ N / ↑N.factorial))) t
      --> ⊢ HasDerivAt (fun t => rexp (-t) * ∑ n ∈ range (N + 1 + 1), t ^ n / ↑n.factorial) (-(rexp (-t) * (t ^ (N + 1) / ↑(N + 1).factorial))) t
      simp only [sum_range_succ _ (N + 1), mul_add]
      --> ⊢ HasDerivAt (fun t => rexp (-t) * ∑ n ∈ range (N + 1), t ^ n / ↑n.factorial + rexp (-t) * (t ^ (N + 1) / ↑(N + 1).factorial)) … t
      exact (ih.fun_add
        ((hasDerivAt_neg t).exp.fun_mul ((hasDerivAt_pow _ t).div_const _))).congr_deriv
        (by push_cast [Nat.factorial_succ]; field_simp; /-> ⊢ -(t ^ N * (↑N + 1)) + (-t ^ (N + 1) + t ^ N * (↑N + 1)) = -t ^ (N + 1) -/ ring)
  exact antitoneOn_of_hasDerivWithinAt_nonpos (convex_Ici 0)
    (fun t _ => (hd t).continuousAt.continuousWithinAt) (fun t _ => (hd t).hasDerivWithinAt)
    (fun t ht => by have := Set.mem_Ici.1 (interior_subset ht); /-> h : s ≤ t✝;  ht : t ∈ interior (Set.Ici 0);  this : 0 ≤ t  ⊢ -(rexp (-t) * (t ^ N / ↑N.factorial)) ≤ 0 -/ exact neg_nonpos.2 (by positivity))
    hs (hs.trans h) h

theorem poissonBelow_le_one (ht : 0 ≤ t) : poissonBelow N t ≤ 1 :=
  (poissonBelow_anti le_rfl ht).trans (by simp [poissonBelow, sum_range_succ'])

/-- Chernoff's bound. -/
theorem poissonBelow_le (hs : 0 ≤ s) (ht : 0 ≤ t) (hv : 0 ≤ v) (h : t ≤ exp v * s) :
    poissonBelow N t ≤ poissonBelow N s * exp (N * v + s - t) := by
  simp only [poissonBelow, mul_sum, sum_mul]
  --> ⊢ ∑ i ∈ range (N + 1), rexp (-t) * (t ^ i / ↑i.factorial) ≤ ∑ i ∈ range (N + 1), rexp (-s) * (s ^ i / ↑i.factorial) * rexp (↑N * v + s - t)
  refine sum_le_sum fun n hn =>
    le_trans (b := exp (-t) * (exp v ^ N * s ^ n / n.factorial)) ?_ (le_of_eq ?_)
  --> n : ℕ;  hn : n ∈ range (N + 1)
  --> ⊢ rexp (-t) * (t ^ n / ↑n.factorial) ≤ rexp (-t) * (rexp v ^ N * s ^ n / ↑n.factorial)
  · gcongr
    --> ⊢ t ^ n ≤ rexp v ^ N * s ^ n
    exact (pow_le_pow_left₀ ht h n).trans
      (by rw [mul_pow]; gcongr; /-> ⊢ 1 ≤ rexp v -/ exacts [one_le_exp hv, mem_range_succ_iff.1 hn])
  --> n : ℕ;  hn : n ∈ range (N + 1)
  --> ⊢ rexp (-t) * (rexp v ^ N * s ^ n / ↑n.factorial) = rexp (-s) * (s ^ n / ↑n.factorial) * rexp (↑N * v + s - t)
  · simp only [exp_sub, exp_add, exp_neg, exp_nat_mul]; /-> ⊢ (rexp t)⁻¹ * (rexp v ^ N * s ^ n / ↑n.factorial) = (rexp s)⁻¹ * (s ^ n / ↑n.factorial) * (rexp v ^ N * rexp s / rexp t) -/ field_simp

@[fun_prop]
theorem continuous_flatTop : Continuous (flatTop α N) := by unfold flatTop poissonBelow; /-> ⊢ Continuous fun r => rexp (-(α * r ^ 2)) * ∑ n ∈ range (N + 1), (α * r ^ 2) ^ n / ↑n.factorial -/ fun_prop

theorem lt_flatSlope (hs : 0 < s) (h : N + 1 < α * s ^ 2) : 2 / s < 2 * α * s - 2 * N / s := by
  field_simp; /-> ⊢ 1 < s ^ 2 * α - ↑N -/ linarith

variable (hα : 0 < α)
include hα

theorem flatTop_nonneg (r : ℝ) : 0 ≤ flatTop α N r := by unfold flatTop poissonBelow; /-> ⊢ 0 ≤ rexp (-(α * r ^ 2)) * ∑ n ∈ range (N + 1), (α * r ^ 2) ^ n / ↑n.factorial -/ positivity

theorem flatTop_le_one (r : ℝ) : flatTop α N r ≤ 1 := poissonBelow_le_one (by positivity)

theorem flatTop_anti (hs : 0 ≤ s) (h : s ≤ t) : flatTop α N t ≤ flatTop α N s :=
  poissonBelow_anti (by positivity) (by gcongr)

/-- Beyond its edge, the window falls at least exponentially. -/
theorem norm_flatTop_mul_le {z : ℂ} {S : ℝ} (hs : 0 < s) (h : s ≤ t) (hz : ‖z‖ ≤ S) :
    ‖flatTop α N t * z‖ ≤ flatTop α N s * S * exp (-((2 * α * s - 2 * N / s) * (t - s))) := by
  have ht := hs.trans_le h
  --> ht : 0 < t
  refine (norm_mul_le_of_le
    ((Complex.norm_of_nonneg (flatTop_nonneg hα t)).trans_le ?_) hz).trans_eq (mul_right_comm ..)
  --> ⊢ flatTop α N t ≤ flatTop α N s * rexp (-((2 * α * s - 2 * ↑N / s) * (t - s)))
  rw [← sub_nonneg] at h
  --> h : 0 ≤ t - s
  refine (poissonBelow_le (s := α * s ^ 2) (v := 2 * ((t - s) / s)) (by positivity)
    (by positivity) (by positivity) ?_).trans
    (mul_le_mul_of_nonneg_left
      (exp_le_exp.2 (by linear_combination α * sq_nonneg (t - s))) (flatTop_nonneg hα s))
  --> ⊢ α * t ^ 2 ≤ rexp (2 * ((t - s) / s)) * (α * s ^ 2)
  have := add_one_le_exp ((t - s) / s)
  --> this : (t - s) / s + 1 ≤ rexp ((t - s) / s)
  rw [div_add_one hs.ne', sub_add_cancel, div_le_iff₀ hs] at this
  --> this : t ≤ rexp ((t - s) / s) * s
  rw [two_mul, exp_add]
  --> ⊢ α * t ^ 2 ≤ rexp ((t - s) / s) * rexp ((t - s) / s) * (α * s ^ 2)
  linear_combination α * pow_le_pow_left₀ ht.le this 2

/-- The window is below a Gaussian. -/
theorem flatTop_le_gaussian (hv : 0 ≤ v) (r : ℝ) :
    flatTop α N r ≤ exp (N * v) * exp (-(α * (1 - exp (-v))) * r ^ 2) :=
  ((poissonBelow_le (s := exp (-v) * (α * r ^ 2)) (by positivity) (by positivity) hv
    (by simp [exp_neg])).trans
    (mul_le_of_le_one_left (exp_pos _).le (poissonBelow_le_one (by positivity)))).trans_eq
    (by rw [← exp_add]; /-> ⊢ rexp (↑N * v + rexp (-v) * (α * r ^ 2) - α * r ^ 2) = rexp (↑N * v + -(α * (1 - rexp (-v))) * r ^ 2) -/ ring_nf)

theorem flatRate_pos (hv : 0 < v) : 0 < α * (1 - exp (-v)) := by simp [hα, hv]

theorem isBdd_flatTop : IsBdd fun x : Space => flatTop α N ‖x‖ :=
  ⟨by fun_prop, 1,
    fun _ => (Complex.norm_of_nonneg (flatTop_nonneg hα _)).trans_le (flatTop_le_one hα _)⟩

theorem flatBound_nonneg (r r' : ℝ) : 0 ≤ flatBound α N Y r r' :=
  le_min (mul_nonneg (exp_nonneg _) (flatTop_nonneg hα _))
    (add_nonneg zero_le_one (mul_nonneg (exp_nonneg _) (sub_nonneg.2 (flatTop_le_one hα _))))

/-- The growth of the window in a tube has a bound that is independent of its radius. -/
theorem flatBound_le (hs : 0 ≤ s) : flatBound α N Y s t ≤ exp (2 * α * Y ^ 2) * flatTop α N s :=
  min_le_of_left_le (mul_le_mul_of_nonneg_left
    (flatTop_anti hα hs (le_sqrt_of_sq_le (by simp [sq_nonneg]))) (exp_nonneg _))

theorem flatBound_mono {r : ℝ} (hs : 0 ≤ s) (h : r ∈ Set.Icc s t) :
    flatBound α N Y r r ≤ flatBound α N Y s t := by
  unfold flatBound
  --> ⊢ min (rexp (2 * α * Y ^ 2) * flatTop α N √(r ^ 2 + Y ^ 2)) (1 + rexp (2 * α * Y ^ 2) * (1 - flatTop α N √(r ^ 2 + Y ^ 2))) ≤ min (rexp (2 * α * Y ^ 2) * flatTop α N √(s ^ 2 + Y ^ 2)) (1 + rexp (2 * α * Y ^ 2) * (1 - flatTop α N √(t ^ 2 + Y ^ 2)))
  gcongr <;> refine flatTop_anti hα (sqrt_nonneg _) ?_ <;> gcongr
  --> ⊢ s ≤ r
  exacts [h.1, hs.trans h.1, h.2]

/-- The window grows only at its edge. -/
theorem tube_flatTop (hY : 0 < Y) :
    Tube Y (fun x => flatBound α N Y ‖x‖ ‖x‖) fun x => flatTop α N ‖x‖ := by
  convert tube_of_entire (G := fun p =>
      .exp (-(α * ∑ i, p i ^ 2)) * ∑ n ∈ range (N + 1), (α * ∑ i, p i ^ 2) ^ n / n.factorial) hY
    (by fun_prop) fun p hp => ?_ using 2
  --> x✝ : Space
  --> ⊢ ↑(flatTop α N ‖x✝‖) = Complex.exp (-(↑α * ∑ i, ofSpace x✝ i ^ 2)) * ∑ n ∈ range (N + 1), (↑α * ∑ i, ofSpace x✝ i ^ 2) ^ n / ↑n.factorial
  · push_cast [flatTop, poissonBelow, EuclideanSpace.real_norm_sq_eq]; /-> ⊢ Complex.exp (-(↑α * ∑ x, ↑(x✝.ofLp x) ^ 2)) * ∑ x ∈ range (N + 1), (↑α * ∑ x, ↑(x✝.ofLp x) ^ 2) ^ x / ↑x.factorial = … -/ rfl
  --> p : ComplexPoint;  hp : ‖p.im‖ ≤ Y
  --> ⊢ ‖Complex.exp (-(↑α * ∑ i, p i ^ 2)) * ∑ n ∈ range (N + 1), (↑α * ∑ i, p i ^ 2) ^ n / ↑n.factorial‖ ≤ flatBound α N Y ‖p.re‖ ‖p.re‖
  have sq : IsSquareOf (∑ i, p i ^ 2) ‖p.re‖ ‖p.im‖ := by
    simpa only [ComplexPoint.re, ComplexPoint.im, Complex.re_add_im] using
      isSquareOf_vector p.re p.im
  have size : ‖α * ∑ i, p i ^ 2‖ ≤ α * (‖p.re‖ ^ 2 + Y ^ 2) := by
    grw [norm_mul, Complex.norm_of_nonneg hα.le, sq.2, hp]
  have rise : ‖Complex.exp (-(α * ∑ i, p i ^ 2))‖ ≤
      exp (2 * α * Y ^ 2) * exp (-(α * (‖p.re‖ ^ 2 + Y ^ 2))) := by
    grw [Complex.norm_exp, ← exp_add, exp_le_exp, Complex.neg_re, Complex.re_ofReal_mul, sq.1, hp]
    --> ⊢ -(α * (‖p.re‖ ^ 2 - Y ^ 2)) ≤ 2 * α * Y ^ 2 + -(α * (‖p.re‖ ^ 2 + Y ^ 2))
    linarith
  rw [flatBound, flatTop, sq_sqrt (by positivity)]
  --> ⊢ … ≤ min (rexp (2 * α * Y ^ 2) * poissonBelow N (α * (‖p.re‖ ^ 2 + Y ^ 2))) (1 + rexp (2 * α * Y ^ 2) * (1 - poissonBelow N (α * (‖p.re‖ ^ 2 + Y ^ 2))))
  generalize α * ∑ i, p i ^ 2 = z, α * (‖p.re‖ ^ 2 + Y ^ 2) = t at size rise
  -- The first bound adds up the moduli of the polynomial's terms, and the second those of the terms
  -- that it lacks.
  --> z : ℂ;  t : ℝ;  size : ‖z‖ ≤ t;  rise : ‖Complex.exp (-z)‖ ≤ rexp (2 * α * Y ^ 2) * rexp (-t)
  --> ⊢ ‖Complex.exp (-z) * ∑ n ∈ range (N + 1), z ^ n / ↑n.factorial‖ ≤ min (rexp (2 * α * Y ^ 2) * poissonBelow N t) (1 + rexp (2 * α * Y ^ 2) * (1 - poissonBelow N t))
  refine le_min
    ((norm_mul_le_of_le rise (norm_sum_le_of_le _ fun n _ => ?_)).trans_eq (mul_assoc ..)) ?_
  --> n : ℕ;  x✝ : n ∈ range (N + 1)  ⊢ ‖z ^ n / ↑n.factorial‖ ≤ t ^ n / ↑n.factorial
  · grw [norm_div, norm_pow, Complex.norm_natCast, size]
  --> ⊢ ‖Complex.exp (-z) * ∑ n ∈ range (N + 1), z ^ n / ↑n.factorial‖ ≤ 1 + rexp (2 * α * Y ^ 2) * (1 - poissonBelow N t)
  grw [poissonBelow_anti (norm_nonneg z) size, poissonBelow]
  --> ⊢ … ≤ 1 + rexp (2 * α * Y ^ 2) * (1 - rexp (-‖z‖) * ∑ n ∈ range (N + 1), ‖z‖ ^ n / ↑n.factorial)
  grw [← size] at rise
  --> rise : ‖Complex.exp (-z)‖ ≤ rexp (2 * α * Y ^ 2) * rexp (-‖z‖)
  simpa [mul_sub, mul_assoc, exp_neg, Complex.exp_neg, -norm_mul] using
    norm_sub_le_of_le
      norm_one.le (norm_mul_le_of_le rise (z.norm_exp_sub_sum_le_exp_norm_sub_sum (N + 1)))

/-- The volume of the window. -/
theorem integralLe_flatTop : IntegralLe (flatTop α N ‖·‖) (flatVolume α N) := by
  have h₁ (n : ℕ) : ∫ x : Space, exp (-(α * ‖x‖ ^ 2)) * ((α * ‖x‖ ^ 2) ^ n / n.factorial) =
      2 * π / α ^ (3 / 2 : ℝ) * (Gamma (n + 3 / 2) / n.factorial) := by
    have h := integral_rpow_mul_exp_neg_mul_rpow two_pos
      (neg_one_lt_zero.trans_le (2 * n + 2).cast_nonneg) hα
    --> h : ∫ (x : ℝ) in Set.Ioi 0, x ^ ↑(2 * n + 2) * rexp (-α * x ^ 2) = α ^ (-(↑(2 * n + 2) + 1) / 2) * (1 / 2) * Gamma ((↑(2 * n + 2) + 1) / 2)
    simp only [rpow_natCast, rpow_two, neg_div, rpow_neg hα.le,
      show ((2 * n + 2 : ℕ) + 1) / 2 = (n + 3 / 2 : ℝ) by push_cast; ring, rpow_add hα] at h
    --> h : ∫ (x : ℝ) in Set.Ioi 0, x ^ (2 * n + 2) * rexp (-α * x ^ 2) = (α ^ n * α ^ (3 / 2))⁻¹ * (1 / 2) * Gamma (↑n + 3 / 2)
    rw [integral_comp_norm_space fun r => exp (-(α * r ^ 2)) * ((α * r ^ 2) ^ n / n.factorial),
      integral_congr_ae (g := fun r => α ^ n / n.factorial * (r ^ (2 * n + 2) * exp (-α * r ^ 2)))
        (.of_forall fun r => by simp only [neg_mul]; ring), integral_const_mul, h]
    --> ⊢ 4 * π * (α ^ n / ↑n.factorial * ((α ^ n * α ^ (3 / 2))⁻¹ * (1 / 2) * Gamma (↑n + 3 / 2))) = …
    field_simp; /-> ⊢ 4 = 2 ^ 2 -/ ring
  simp only [flatTop, poissonBelow, mul_sum]
  --> ⊢ IntegralLe (fun x => ∑ i ∈ range (N + 1), rexp (-(α * ‖x‖ ^ 2)) * ((α * ‖x‖ ^ 2) ^ i / ↑i.factorial)) (flatVolume α N)
  refine .sum fun n hn => .of_eq (.of_integral_ne_zero ((h₁ n).trans_ne (by positivity))) ?_
  --> n : ℕ;  hn : n ∈ range (N + 1)
  --> ⊢ ∫ (t : Space), rexp (-(α * ‖t‖ ^ 2)) * ((α * ‖t‖ ^ 2) ^ n / ↑n.factorial) = gaussianMass α * ∏ i ∈ range n, (↑i + 3 / 2) / (↑i + 1)
  clear hn
  induction n with
  --> ⊢ ∫ (t : Space), rexp (-(α * ‖t‖ ^ 2)) * ((α * ‖t‖ ^ 2) ^ 0 / ↑(Nat.factorial 0)) = gaussianMass α * ∏ i ∈ range 0, (↑i + 3 / 2) / (↑i + 1)
  | zero => simpa [gaussian] using integral_gaussian_eq_mass hα
  | succ n ih =>
    --> ih : ∫ (t : Space), rexp (-(α * ‖t‖ ^ 2)) * ((α * ‖t‖ ^ 2) ^ n / ↑n.factorial) = gaussianMass α * ∏ i ∈ range n, (↑i + 3 / 2) / (↑i + 1)
    --> ⊢ ∫ (t : Space), rexp (-(α * ‖t‖ ^ 2)) * ((α * ‖t‖ ^ 2) ^ (n + 1) / ↑(n + 1).factorial) = gaussianMass α * ∏ i ∈ range (n + 1), (↑i + 3 / 2) / (↑i + 1)
    rw [prod_range_succ, ← mul_assoc, ← ih, h₁, h₁, Nat.cast_succ, add_right_comm,
      Gamma_add_one (by positivity)]
    --> ⊢ 2 * π / α ^ (3 / 2) * ((↑n + 3 / 2) * Gamma (↑n + 3 / 2) / ↑(n + 1).factorial) = 2 * π / α ^ (3 / 2) * (Gamma (↑n + 3 / 2) / ↑n.factorial) * ((↑n + 3 / 2) / (↑n + 1))
    push_cast [Nat.factorial_succ]
    --> ⊢ 2 * π / α ^ (3 / 2) * ((↑n + 3 / 2) * Gamma (↑n + 3 / 2) / ((↑n + 1) * ↑n.factorial)) = …
    field_simp

/-- **The cost of the window**, layer by layer. Layer `i` vanishes within the distance `i`. -/
theorem norm_coupling_sub_flatTop {ρ ρ' : Charge} {f : Space × Space → Space → ℂ} {a b : ℕ → ℝ}
    (h : ρ.Bdd) (h' : ρ'.Bdd) (hf : IsFamily f) (ha : ∀ i : ℕ, Reach ρ ρ' i (a i))
    (hb : ∀ (i : ℕ) (n n' : Dir), NormLe (volume.restrict (Metric.ball 0 i)ᶜ) (f (n, n')) (b i))
    (X : ℕ) : ‖coupling ρ ρ' f - coupling ρ ρ' fun p r => flatTop α N ‖r‖ * f p r‖ ≤
      ∑ i ∈ range X, a i * ((flatTop α N i - flatTop α N (i + 1 : ℕ)) * b i) +
        a X * (flatTop α N X * b X) := by
  let P (c : ℝ) := coupling ρ ρ' fun p r => (max (flatTop α N ‖r‖) c : ℝ) * f p r
  have hP (c : ℝ) := hf.mul (φ := fun r => (max (flatTop α N ‖r‖) c : ℝ)) ⟨by fun_prop, _, fun _ =>
    (Complex.norm_of_nonneg (le_max_of_le_left (flatTop_nonneg hα _))).trans_le
      (max_le_max_right c (flatTop_le_one hα _))⟩
  --> hP : ∀ (c : ℝ), IsFamily fun x r => ↑(max (flatTop α N ‖r‖) c) * f x r
  have key (i : ℕ) {c} (hc : c ≤ flatTop α N i) :
      ‖P (flatTop α N i) - P c‖ ≤ a i * ((flatTop α N i - c) * b i) := by
    have h₀ {r : Space} (hr : ‖r‖ < i) := flatTop_anti (N := N) hα (norm_nonneg r) hr.le
    --> h₀ : ∀ {r : Space}, ‖r‖ < ↑i → flatTop α N ↑i ≤ flatTop α N ‖r‖
    have hg := (hP (flatTop α N i)).sub (hP c)
    --> hg : IsFamily fun x r => ↑(max (flatTop α N ‖r‖) (flatTop α N ↑i)) * f x r - ↑(max (flatTop α N ‖r‖) c) * f x r
    rw [← coupling_sub h h' (hP _) (hP _)]
    --> ⊢ ‖coupling ρ ρ' fun p r => ↑(max (flatTop α N ‖r‖) (flatTop α N ↑i)) * f p r - ↑(max (flatTop α N ‖r‖) c) * f p r‖ ≤ a i * ((flatTop α N ↑i - c) * b i)
    refine ha i hg
      (fun n n' => ((NormLe.indicator_iff measurableSet_ball.compl).2 (hb i n n')).of_le
        (hg.integrable _).1 (sub_nonneg.2 hc) fun r => ?_)
      fun p r hr => by simp [h₀ hr, hc.trans (h₀ hr)]
    --> n n' : Dir;  r : Space
    --> ⊢ ‖… * f (↑n, ↑n') r - ↑(max (flatTop α N ‖r‖) c) * f (↑n, ↑n') r‖ ≤ (flatTop α N ↑i - c) * ‖(Metric.ball 0 ↑i)ᶜ.indicator (f (↑n, ↑n')) r‖
    by_cases hr : ‖r‖ < i
    --> hr : ‖r‖ < ↑i
    · simp [h₀ hr, hc.trans (h₀ hr), hr]
    --> hr : ¬‖r‖ < ↑i
    rw [Set.indicator_of_mem (by simpa using hr), ← sub_mul, ← Complex.ofReal_sub, max_comm,
      max_comm _ c]
    --> ⊢ ‖↑(max (flatTop α N ↑i) (flatTop α N ‖r‖) - max c (flatTop α N ‖r‖)) * f (↑n, ↑n') r‖ ≤ (flatTop α N ↑i - c) * ‖f (↑n, ↑n') r‖
    exact norm_mul_le_of_le ((Complex.norm_real _).trans_le
      ((abs_max_sub_max_le_abs ..).trans (abs_of_nonneg (sub_nonneg.2 hc)).le)) le_rfl
  refine (congrArg norm ?_).trans_le (norm_add_le_of_le
    (norm_sum_le_of_le _ fun i _ => key i (flatTop_anti hα i.cast_nonneg (by simp)))
    ((key X (flatTop_nonneg hα _)).trans_eq (by rw [sub_zero])))
  --> ⊢ (coupling ρ ρ' f - …) = ∑ b ∈ range X, (P (flatTop α N ↑b) - P (flatTop α N ↑(b + 1))) + (P (flatTop α N ↑X) - P 0)
  rw [sum_range_sub' fun i => P (flatTop α N i), sub_add_sub_cancel,
    show flatTop α N (0 : ℕ) = 1 by simp [flatTop, poissonBelow, sum_range_succ']]
  --> ⊢ (coupling ρ ρ' f - coupling ρ ρ' fun p r => ↑(flatTop α N ‖r‖) * f p r) = P 1 - P 0
  simp [P, flatTop_le_one hα, flatTop_nonneg hα]

end Jellium.TwoSided

end Jellium.Upper.TwoSided.FlatTop

section Jellium.Upper.TwoSided.Windowed

/-!
# The size of a correlation under a window

For complex ends, the correlation of two dipoles is huge where two ends meet. But these spikes are
narrow, and the window is large only at its edge, where they have died away.

So we pay mostly for their integral, and not for their height. `Spiked` and `SpikedTube` describe
such a function, and their theorems supply the hypotheses of `norm_coupling_sub_blocks`.
-/

open MeasureTheory Real Finset Jellium.Kick Jellium.Math Jellium.Growth
open scoped Shortcuts

namespace Jellium.TwoSided

/-- The family `F t` extends to a strip, where it is below `β`. The square of that exceeds `M²` only
by spikes of total mass `X`. -/
structure Spiked (Y M X : ℝ) (β : Space → ℂ → ℝ) (F : ℝ → Space → ℂ) : Prop where
  strip (r : Space) : Strip Y (β r) (F · r)
  spikes {z : ℂ} : |z.im| < Y → IntegralLe (fun r => max 0 (β r z ^ 2 - M ^ 2)) X

/-- The complex shifts of `f` are `Spiked`, and are also below the decreasing radial function
`G`. -/
structure SpikedTube (Y M X : ℝ) (G : ℝ → ℝ) (f : Space → ℂ) : Prop where
  measurable : Measurable f
  continuous : Continuous G
  anti {r s : ℝ} : 0 ≤ r → r ≤ s → G s ∈ Set.Icc 0 (G r)
  line (ω : Dir) : ∃ β, Spiked Y M X β (fun t r => f (r + t • ω)) ∧
    ∀ r (z : ℂ), |z.im| < Y → β r z ∈ Set.Icc 0 (G ‖r + z.re • ω.1‖)

variable {Y M X V T α a s v : ℝ} {D n : ℕ}

namespace Spiked

variable {β : Space → ℂ → ℝ} {F : ℝ → Space → ℂ} {w : Space → ℝ} (h : Spiked Y M X β F)
include h

/-- Under a window, the spikes add only their mass. -/
theorem integralLe {z : ℂ} (hz : |z.im| < Y) (hw : ∀ r, w r ∈ Set.Icc 0 1) (hV : IntegralLe w V) :
    IntegralLe (fun r => w r * β r z ^ 2) (M ^ 2 * V + X) :=
  ((hV.const_mul (sq_nonneg M)).add (h.spikes hz)).of_le fun r => by
    --> ⊢ w r * β r z ^ 2 ≤ M ^ 2 * w r + max 0 (β r z ^ 2 - M ^ 2)
    linarith [mul_le_mul_of_nonneg (hw r).2 (le_max_right 0 (β r z ^ 2 - M ^ 2)) (hw r).1
      (le_max_left ..)]

/-- The `L²` norm under a window, throughout the strip. -/
theorem stripL2 (hm : ∀ t, Measurable fun r => w r * F t r) (hw : ∀ r, w r ∈ Set.Icc 0 1)
    (hV : IntegralLe w V) : StripL2 Y (fun _ => √(M ^ 2 * V + X)) fun t r => w r * F t r := by
  choose! g norm le using fun z hz =>
    exists_normLe (h.integralLe (z := z) hz hw hV) fun r => mul_nonneg (hw r).1 (sq_nonneg _)
  --> g : ℂ → Space → ℝ;  norm : ∀ (z : ℂ), |z.im| < Y → NormLe volume (fun x => ↑(g z x)) √(M ^ 2 * V + X)
  --> le : ∀ (z : ℂ), |z.im| < Y → ∀ (r : Space), √(w r * β r z ^ 2) ≤ g z r
  refine ⟨hm, (fun r z => g z r),
    fun r => ((h.strip r).const_mul (Complex.norm_of_nonneg (hw r).1).le).mono
      fun z hz => (le_sqrt_of_sq_le ?_).trans (le z hz r), norm⟩
  --> r : Space;  z : ℂ;  hz : |z.im| < Y  ⊢ (w r * β r z) ^ 2 ≤ w r * β r z ^ 2
  grw [mul_pow, pow_le_of_le_one (hw r).1 (hw r).2 two_ne_zero]

/-- The flat window gives the function a Gaussian decay. -/
theorem damped (hα : 0 < α) (hv : 0 < v) :
    Damped Y (α * (1 - exp (-v)))
      (exp (D * v) * (M ^ 2 * flatVolume α D + X)) fun t r => flatTop α D ‖r‖ * F t r := by
  have w₀ := flatTop_nonneg (N := D) hα
  --> w₀ : ∀ (r : ℝ), 0 ≤ flatTop α D r
  refine ⟨flatRate_pos hα hv, _, fun r => (h.strip r).const_mul (Complex.norm_of_nonneg (w₀ _)).le,
    fun z hz => ⟨0,
      ((h.integralLe hz (fun _ => ⟨w₀ _, flatTop_le_one hα _⟩) (integralLe_flatTop hα)).const_mul
        (exp_nonneg _)).of_le fun r => ?_⟩⟩
  --> z : ℂ;  hz : |z.im| < Y;  r : Space
  --> ⊢ (flatTop α D ‖r‖ * β r z) ^ 2 / gaussian (α * (1 - rexp (-v))) (r + 0) ≤ rexp (↑D * v) * (flatTop α D ‖r‖ * β r z ^ 2)
  rw [div_le_iff₀ (gaussian_pos _ _), add_zero, gaussian]
  --> ⊢ (flatTop α D ‖r‖ * β r z) ^ 2 ≤ … * rexp (-(α * (1 - rexp (-v))) * ‖r‖ ^ 2)
  linear_combination β r z ^ 2 *
    mul_le_mul_of_nonneg_left (flatTop_le_gaussian (N := D) hα hv.le ‖r‖) (w₀ ‖r‖)

end Spiked

/-- The window in a narrow tube, times a function whose shifts are the entire family `F`. -/
theorem stripL2_flatTop {f : Space → ℂ} (F : ℂ → Space → ℂ) (hα : 0 < α) (hY : 0 < Y) (ω : Dir)
    (hf : Measurable f) (hF : ∀ r, Differentiable ℂ (F · r))
    (e : ∀ r (t : ℝ), F t r = f (r + t • ω))
    (h : ∀ z : ℂ, |z.im| < Y → ∀ y, NormLe volume (fun r => flatTop α D ‖r - y‖ * F z r) M) :
    StripL2 Y (fun _ => exp (2 * α * Y ^ 2) * M)
      fun t r => flatTop α D ‖r + t • ω.1‖ * f (r + t • ω) :=
  ⟨fun _ => by fun_prop, _,
    fun r => (((tube_flatTop hα hY).mono fun _ => flatBound_le hα (norm_nonneg _)).line r ω).mul
      (.of_entire hY (hF r) (e r) fun _ _ => le_rfl),
    fun z hz =>
      have n := h z hz (-(z.re • ω))
      ((n.of_le n.memLp.norm.ofReal.aestronglyMeasurable zero_le_one (by simp)).mono (one_mul _).le
        |>.const_mul (Complex.norm_of_nonneg (exp_nonneg _)).le).congr
        fun _ => by simp [abs_of_nonneg (flatTop_nonneg hα _), mul_assoc]⟩

/-- A bound on a radial integral, from the bounds `u i` on `n` layers of thickness `1 / 2`, and from
the Gaussian `T exp (-s r²)` beyond them. -/
noncomputable def layersBound (Y T s : ℝ) (n : ℕ) (u : ℕ → ℝ) : ℝ :=
  let σ := 3 / 4 * s * (n / 2)
  4 * π * (∑ i ∈ range n, (((i + 1 : ℕ) / 2) ^ 2 + Y ^ 2) * u i / 2 +
    T * (4 / s + Y ^ 2) * (exp (-σ * (n / 2)) / σ))

/-- An upper sum over `n` layers, and a Gaussian tail beyond them. -/
theorem shellsLe_layers {b : ℝ → ℝ} {u : ℕ → ℝ} (hb : Continuous b) (hs : 0 < s) (hn : 0 < n)
    (hT : ∀ r ≥ 0, b r ∈ Set.Icc 0 (T * exp (-s * r ^ 2)))
    (hu : ∀ i : ℕ, ∀ r ∈ Set.Icc (i / 2 : ℝ) ((i + 1 : ℕ) / 2), b r ≤ u i) :
    ShellsLe Y b (layersBound Y T s n u) := by
  have hf : Continuous fun r => (r ^ 2 + Y ^ 2) * b r := by fun_prop
  have T₀ : 0 ≤ T := by simpa using (hT 0 le_rfl).1.trans (hT 0 le_rfl).2
  have hσ : 0 < 3 / 4 * s * (n / 2) := by positivity
  have int := (exp_neg_integrableOn_Ioi (n / 2) hσ).const_mul (T * (4 / s + Y ^ 2))
  -- Beyond the last layer, a quarter of the Gaussian pays for the area, and the rest is below an
  -- exponential.
  --> int : Integrable (fun x => T * (4 / s + Y ^ 2) * rexp (-(3 / 4 * s * (↑n / 2)) * x)) (volume.restrict (Set.Ioi (↑n / 2)))
  have le : ∀ᵐ r ∂volume.restrict (.Ioi (n / 2 : ℝ)),
      ‖(r ^ 2 + Y ^ 2) * b r‖ ≤ T * (4 / s + Y ^ 2) * exp (-(3 / 4 * s * (n / 2)) * r) := by
    refine ae_restrict_of_forall_mem measurableSet_Ioi fun r hr => ?_
    --> r : ℝ;  hr : r ∈ Set.Ioi (↑n / 2)
    have r₀ : 0 ≤ r := le_trans (by positivity) hr.out.le
    have area : r ^ 2 + Y ^ 2 ≤ (4 / s + Y ^ 2) * exp (s * r ^ 2 / 4) := by
      grw [← add_one_le_exp]; field_simp; /-> ⊢ (r ^ 2 + Y ^ 2) * 4 * s ≤ (4 + Y ^ 2 * s) * (r ^ 2 * s + 4) -/ linarith [sq_nonneg (s * r * Y)]
    obtain ⟨b₀, b₁⟩ := hT r r₀
    --> b₀ : 0 ≤ b r;  b₁ : b r ≤ T * rexp (-s * r ^ 2)
    grw [norm_of_nonneg (by positivity), b₁, area, hr.out.le, mul_mul_mul_comm, ← exp_add]
    --> ⊢ (4 / s + Y ^ 2) * T * rexp (s * r ^ 2 / 4 + -s * r ^ 2) ≤ T * (4 / s + Y ^ 2) * rexp (-(3 / 4 * s * r) * r)
    exact le_of_eq (by ring_nf)
  have far : IntegrableOn _ (.Ioi (n / 2 : ℝ)) := int.mono' hf.aestronglyMeasurable le
  --> far : IntegrableOn (fun r => (r ^ 2 + Y ^ 2) * b r) (Set.Ioi (↑n / 2)) volume
  refine ⟨(hf.integrableOn_Ioc.union far).mono_set Set.Ioi_subset_Ioc_union_Ioi,
    mul_le_mul_of_nonneg_left ?_ (by positivity)⟩
  --> ⊢ ∫ (r : ℝ) in Set.Ioi 0, (r ^ 2 + Y ^ 2) * b r ≤ ∑ i ∈ range n, ((↑(i + 1) / 2) ^ 2 + Y ^ 2) * u i / 2 + T * (4 / s + Y ^ 2) * (rexp (-(3 / 4 * s * (↑n / 2)) * (↑n / 2)) / (3 / 4 * s * (↑n / 2)))
  rw [← intervalIntegral.integral_interval_add_Ioi' (hf.intervalIntegrable _ _) far,
    show (0 : ℝ) = (0 : ℕ) / 2 by simp,
    ← intervalIntegral.sum_integral_adjacent_intervals (a := (· / 2))
      fun _ _ => hf.intervalIntegrable _ _]
  --> ⊢ (∑ k ∈ range n, ∫ (x : ℝ) in ↑k / 2..↑(k + 1) / 2, (x ^ 2 + Y ^ 2) * b x) + ∫ (x : ℝ) in Set.Ioi (↑n / 2), (x ^ 2 + Y ^ 2) * b x ∂volume ≤ …
  refine add_le_add (sum_le_sum fun i _ => ?_) ?_
  --> i : ℕ;  x✝ : i ∈ range n
  --> ⊢ ∫ (x : ℝ) in ↑i / 2..↑(i + 1) / 2, (x ^ 2 + Y ^ 2) * b x ≤ ((↑(i + 1) / 2) ^ 2 + Y ^ 2) * u i / 2
  · refine (intervalIntegral.integral_mono_on (by gcongr; simp) (hf.intervalIntegrable _ _)
      (intervalIntegrable_const (c := (((i + 1 : ℕ) / 2) ^ 2 + Y ^ 2) * u i))
      fun r hr => ?_).trans_eq (by simp; /-> ⊢ (((↑i + 1) / 2) ^ 2 + Y ^ 2) * (((↑i + 1) / 2 - ↑i / 2) * u i) = (((↑i + 1) / 2) ^ 2 + Y ^ 2) * u i / 2 -/ ring)
    --> r : ℝ;  hr : r ∈ Set.Icc (↑i / 2) (↑(i + 1) / 2)
    --> ⊢ (r ^ 2 + Y ^ 2) * b r ≤ ((↑(i + 1) / 2) ^ 2 + Y ^ 2) * u i
    have r₀ : 0 ≤ r := le_trans (by positivity) hr.1
    exact mul_le_mul (by grw [hr.2]) (hu i r hr) (hT r r₀).1 (by positivity)
  --> ⊢ ∫ (x : ℝ) in Set.Ioi (↑n / 2), (x ^ 2 + Y ^ 2) * b x ∂volume ≤ T * (4 / s + Y ^ 2) * (rexp (-(3 / 4 * s * (↑n / 2)) * (↑n / 2)) / (3 / 4 * s * (↑n / 2)))
  grw [(le_norm_self _).trans (norm_integral_le_of_norm_le int le), integral_const_mul,
    integral_exp_mul_Ioi (neg_neg_of_pos hσ), neg_div_neg_eq]

/-- A bound on `w f²` if `f ≤ G`, apart from twice the spikes of `f²` above `M²`. -/
noncomputable def weightedSquare (M G w : ℝ) : ℝ := min w 2 * M ^ 2 + max 0 (w - 2) * G ^ 2

namespace SpikedTube

variable {G : ℝ → ℝ} {f : Space → ℂ} (h : SpikedTube Y M X G f) (hα : 0 < α)
include h

theorem continuous_mul : Continuous fun r => flatBound α D Y r r * G r :=
  .mul (by unfold flatBound; fun_prop) h.2

include hα

/-- The windowed function in a tube. -/
theorem tube : Tube Y (fun r => flatBound α D Y ‖r‖ ‖r‖ * G ‖r‖) fun r => flatTop α D ‖r‖ * f r :=
  have tube : Tube Y (G ‖·‖) f := ⟨h.1, fun r ω =>
    have ⟨_, h, le⟩ := h.line ω
    (h.strip r).mono (le r · · |>.2)⟩
  (tube_flatTop hα tube.pos).mul tube

variable (hv : 0 < v)
include hv

theorem le_gaussian (r : ℝ) (hr : 0 ≤ r) :
    flatBound α D Y r r * G r ∈
      Set.Icc 0 (exp (2 * α * Y ^ 2) * exp (D * v) * G 0 * exp (-(α * (1 - exp (-v))) * r ^ 2)) :=
  have ⟨G₀, G₁⟩ := h.anti le_rfl hr
  ⟨mul_nonneg (flatBound_nonneg hα ..) G₀,
    by grw [flatBound_le hα hr, flatTop_le_gaussian hα hv.le, G₁, ← mul_assoc, mul_right_comm]⟩

theorem moments (κ : ℝ) :
    letI T := exp (2 * α * Y ^ 2) * exp (D * v) * G 0
    letI a := α * (1 - exp (-v))
    Moments κ (T * gaussian a ·) (T * (exp (κ ^ 2 / (4 * a)) * gaussianMass a)) :=
  .const_mul (by simpa using moments_gaussian (κ := κ) (flatRate_pos hα hv) norm_zero.le)
    (by positivity [(h.anti le_rfl le_rfl).1])

/-- The size in `L¹`. -/
theorem shellsLe (hn : 0 < n) :
    ShellsLe Y (fun r => flatBound α D Y r r * G r)
      (layersBound Y (exp (2 * α * Y ^ 2) * exp (D * v) * G 0) (α * (1 - exp (-v))) n
        fun i => flatBound α D Y (i / 2) ((i + 1 : ℕ) / 2) * G (i / 2)) :=
  shellsLe_layers h.continuous_mul (flatRate_pos hα hv) hn (h.le_gaussian hα hv) fun _ _ hr =>
    have ⟨G₀, G₁⟩ := h.anti (by positivity) hr.1
    mul_le_mul (flatBound_mono hα (by positivity) hr) G₁ G₀ (flatBound_nonneg hα ..)

/-- The size in `L²`. -/
theorem damped (hn : 0 < n) (ha : a ∈ Set.Ioc 0 (α * (1 - exp (-v)))) (ω : Dir) :
    Damped Y a (2 * X + layersBound 0 ((exp (2 * α * Y ^ 2) * exp (D * v)) ^ 2 * (M ^ 2 + G 0 ^ 2))
        (2 * (α * (1 - exp (-v))) - a) n fun i => weightedSquare M (G (i / 2))
          (flatBound α D Y (i / 2) ((i + 1 : ℕ) / 2) ^ 2 * exp (a * ((i + 1 : ℕ) / 2) ^ 2)))
      fun t r => flatTop α D ‖r + t • ω.1‖ * f (r + t • ω) := by
  obtain ⟨⟨a₀, a₁⟩, β, spiked, le⟩ := And.intro ha (h.line ω)
  --> a₀ : 0 < a;  a₁ : a ≤ α * (1 - rexp (-v));  β : Space → ℂ → ℝ
  --> spiked : Spiked Y M X β fun t r => f (r + t • ↑ω)
  --> le : ∀ (r : Space) (z : ℂ), |z.im| < Y → β r z ∈ Set.Icc 0 (G ‖r + z.re • ↑ω‖)
  let b (r) := weightedSquare M (G r) (flatBound α D Y r r ^ 2 * exp (a * r ^ 2))
  have hb : Continuous b := by have := h.2; unfold b weightedSquare flatBound; /-> this : Continuous G  ⊢ Continuous fun r => min (min (rexp (2 * α * Y ^ 2) * flatTop α D √(r ^ 2 + Y ^ 2)) (1 + rexp (2 * α * Y ^ 2) * (1 - flatTop α D √(r ^ 2 + Y ^ 2))) ^ 2 * rexp (a * r ^ 2)) 2 * M ^ 2 + max 0 (min (rexp (2 * α * Y ^ 2) * flatTop α D √(r ^ 2 + Y ^ 2)) (1 + rexp (2 * α * Y ^ 2) * (1 - flatTop α D √(r ^ 2 + Y ^ 2))) ^ 2 * rexp (a * r ^ 2) - 2) * G r ^ 2 -/ fun_prop
  have b₀ (r) : 0 ≤ b r := by unfold b weightedSquare; /-> ⊢ 0 ≤ min (flatBound α D Y r r ^ 2 * rexp (a * r ^ 2)) 2 * M ^ 2 + max 0 (flatBound α D Y r r ^ 2 * rexp (a * r ^ 2) - 2) * G r ^ 2 -/ positivity
  have total {B} (h : ShellsLe 0 b B) : IntegralLe (b ‖·‖) B :=
    (h.integral_le hb fun r _ => b₀ r).elim (⟨_, ·, fun _ => le_rfl, ·⟩)
  refine ⟨a₀, _, fun r => ((tube_flatTop hα (spiked.1 0).1).line r ω).mul (spiked.1 r), fun z hz =>
    ⟨z.re • ω, (((spiked.2 hz).const_mul zero_le_two).add
      ((total (shellsLe_layers hb (by linarith) hn (fun r hr => ⟨b₀ r, ?_⟩)
        fun i r hr => ?_)).comp_sub (-(z.re • ω)))).of_le fun r => ?_⟩⟩
  --> z : ℂ;  hz : |z.im| < Y;  r : ℝ;  hr : r ≥ 0
  --> ⊢ b r ≤ … * (M ^ 2 + G 0 ^ 2) * rexp (-(2 * (α * (1 - rexp (-v))) - a) * r ^ 2)
  all_goals simp only [b, weightedSquare]
  --> ⊢ min (flatBound α D Y r r ^ 2 * rexp (a * r ^ 2)) 2 * M ^ 2 + max 0 (flatBound α D Y r r ^ 2 * rexp (a * r ^ 2) - 2) * G r ^ 2 ≤ …
  · obtain ⟨W₀, G₀, G₁⟩ := And.intro (flatBound_nonneg (N := D) (Y := Y) hα r r) (h.anti le_rfl hr)
    --> W₀ : 0 ≤ flatBound α D Y r r;  G₀ : 0 ≤ G r;  G₁ : G r ≤ G 0
    have w₀ := flatTop_nonneg (N := D) hα r
    --> w₀ : 0 ≤ flatTop α D r
    grw [min_le_left, max_le (by positivity) (sub_le_self _ zero_le_two), ← mul_add, G₁,
      flatBound_le hα hr, flatTop_le_gaussian hα hv.le, mul_right_comm _ (_ + _)]
    --> ⊢ (rexp (2 * α * Y ^ 2) * (rexp (↑D * v) * rexp (-(α * (1 - rexp (-v))) * r ^ 2))) ^ 2 * rexp (a * r ^ 2) * (M ^ 2 + G 0 ^ 2) ≤ … * … * (M ^ 2 + G 0 ^ 2)
    simp only [← exp_add, ← exp_nat_mul]
    --> ⊢ rexp (↑2 * (2 * α * Y ^ 2 + (↑D * v + -(α * (1 - rexp (-v))) * r ^ 2)) + a * r ^ 2) * (M ^ 2 + G 0 ^ 2) ≤ rexp (↑2 * (2 * α * Y ^ 2 + ↑D * v) + -(2 * (α * (1 - rexp (-v))) - a) * r ^ 2) * (M ^ 2 + G 0 ^ 2)
    exact le_of_eq (by ring_nf)
  --> i : ℕ;  hr : r ∈ Set.Icc (↑i / 2) (↑(i + 1) / 2)
  --> ⊢ min (flatBound α D Y r r ^ 2 * rexp (a * r ^ 2)) 2 * M ^ 2 + max 0 (flatBound α D Y r r ^ 2 * rexp (a * r ^ 2) - 2) * G r ^ 2 ≤ min (flatBound α D Y (↑i / 2) (↑(i + 1) / 2) ^ 2 * rexp (a * (↑(i + 1) / 2) ^ 2)) 2 * M ^ 2 + max 0 (flatBound α D Y (↑i / 2) (↑(i + 1) / 2) ^ 2 * rexp (a * (↑(i + 1) / 2) ^ 2) - 2) * G (↑i / 2) ^ 2
  · have i₀ : (0 : ℝ) ≤ i / 2 := by positivity
    have : flatBound α D Y r r ^ 2 * exp (a * r ^ 2) ≤ _ * exp (a * _) :=
      mul_le_mul (pow_le_pow_left₀ (flatBound_nonneg hα ..) (flatBound_mono hα i₀ hr) 2)
        (by grw [pow_le_pow_left₀ (i₀.trans hr.1) hr.2 2]) (exp_nonneg _) (sq_nonneg _)
    --> this : flatBound α D Y r r ^ 2 * rexp (a * r ^ 2) ≤ flatBound α D Y (↑i / 2) (↑(i + 1) / 2) ^ 2 * rexp (a * (↑(i + 1) / 2) ^ 2)
    grw [this, (h.anti i₀ hr.1).elim pow_le_pow_left₀ 2]
  -- Up to the weight 2 we use the integral of the square, and for any excess its pointwise bound.
  --> r : Space
  --> ⊢ (flatBound α D Y ‖r + z.re • ↑ω‖ ‖r + z.re • ↑ω‖ * β r z) ^ 2 / gaussian a (r + z.re • ↑ω) ≤ 2 * max 0 (β r z ^ 2 - M ^ 2) + (min (flatBound α D Y ‖r - -(z.re • ↑ω)‖ ‖r - -(z.re • ↑ω)‖ ^ 2 * rexp (a * ‖r - -(z.re • ↑ω)‖ ^ 2)) 2 * M ^ 2 + max 0 (flatBound α D Y ‖r - -(z.re • ↑ω)‖ ‖r - -(z.re • ↑ω)‖ ^ 2 * rexp (a * ‖r - -(z.re • ↑ω)‖ ^ 2) - 2) * G ‖r - -(z.re • ↑ω)‖ ^ 2)
  have square := (le r z hz).elim pow_le_pow_left₀ 2
  --> square : β r z ^ 2 ≤ G ‖r + z.re • ↑ω‖ ^ 2
  rw [sub_neg_eq_add, gaussian, neg_mul, exp_neg, div_inv_eq_mul, mul_pow, mul_right_comm]
  --> ⊢ … ^ 2 * rexp (a * ‖r + z.re • ↑ω‖ ^ 2) * β r z ^ 2 ≤ 2 * max 0 (β r z ^ 2 - M ^ 2) + (min (flatBound α D Y ‖r + z.re • ↑ω‖ ‖r + z.re • ↑ω‖ ^ 2 * rexp (a * ‖r + z.re • ↑ω‖ ^ 2)) 2 * M ^ 2 + max 0 (flatBound α D Y ‖r + z.re • ↑ω‖ ‖r + z.re • ↑ω‖ ^ 2 * rexp (a * ‖r + z.re • ↑ω‖ ^ 2) - 2) * G ‖r + z.re • ↑ω‖ ^ 2)
  set w := flatBound α D Y _ _ ^ 2 * exp _
  --> ⊢ w * β r z ^ 2 ≤ 2 * max 0 (β r z ^ 2 - M ^ 2) + (min w 2 * M ^ 2 + max 0 (w - 2) * G ‖r + z.re • ↑ω‖ ^ 2)
  have split : w = min w 2 + max 0 (w - 2) := by grind
  linear_combination β r z ^ 2 * split + max 0 (w - 2) * square +
    mul_le_mul_of_nonneg (min_le_right w 2) (le_max_right 0 (β r z ^ 2 - M ^ 2))
      (by positivity) (le_max_left ..)

end SpikedTube

end Jellium.TwoSided

end Jellium.Upper.TwoSided.Windowed

section Jellium.Upper.TwoSided.Continued

/-!
# The correlation of two dipoles, for a complex length, axis or distance

Each of these variables moves the ends of the dipoles along entire curves, so a bound for complex
ends serves for all. `Prolongs` states such a bound, and `Prolongs.turns`, `Prolongs.tube` and
`isAnalytic_connected` have the forms that the quadratures need.
-/

open MeasureTheory Real Finset Numerics Jellium.Kick Jellium.Math Jellium.Growth Jellium.Dipoles
open scoped Shortcuts RealInnerProductSpace

namespace Jellium.TwoSided

/-- The entire function `F` equals `Γ` on the pairs of dipoles that satisfy `P`. In strip `i` it
exceeds the `contactBound` by at most `extra i`. -/
structure Prolongs (F : ComplexEnds → ComplexEnds → ℂ) (Γ : Dipole → Dipole → ℂ)
    (P : Dipole → Dipole → Prop) (extra : ℕ → ℝ) : Prop where
  entire : Differentiable ℂ fun p : ComplexEnds × ComplexEnds => F p.1 p.2
  eq {A B} : P A B → F (ofDipole A) (ofDipole B) = Γ A B
  le {i A B} : i < up_strips → EndsInStrip (up_strip_width i 0) A →
    EndsInStrip (up_strip_width i 1) B → 0 ≤ extra i ∧ ‖F A B‖ ≤ contactBound i A B + extra i

/-- The complex dipole with the centre `r` and the vector `v`. -/
noncomputable def endsAt (r : Space) (v : ComplexPoint) : ComplexEnds :=
  (ofSpace r + (2⁻¹ : ℝ) • v, ofSpace r + (-2⁻¹ : ℝ) • v)

variable {F : ComplexEnds → ComplexEnds → ℂ} {Γ : Dipole → Dipole → ℂ} {P : Dipole → Dipole → Prop}
  {ℓ d d' : ℝ} {extra : ℕ → ℝ} {i : ℕ}

theorem endsAt_ofSpace (r v : Space) : endsAt r (ofSpace v) = ofDipole ((r, r) + centred v) := by
  simp only [endsAt, ← ofSpace_real_smul, ← ofSpace_add]; rw [neg_smul]; /-> ⊢ (ofSpace (r + 2⁻¹ • v), ofSpace (r + -(2⁻¹ • v))) = ofDipole ((r, r) + centred v) -/ rfl

@[fun_prop]
theorem differentiable_endsAt (r : Space) : Differentiable ℂ (endsAt r) := by
  unfold endsAt; /-> ⊢ Differentiable ℂ fun v => (ofSpace r + 2⁻¹ • v, ofSpace r + -2⁻¹ • v) -/ fun_prop

theorem endsInStrip_endsAt {v : ComplexPoint} {σ : ℝ} (h : ‖v.im‖ ≤ 2 * σ) (r : Space) :
    EndsInStrip σ (endsAt r v) := by
  constructor <;> simp [endsAt, -neg_smul, re_real_smul, norm_smul] <;> linarith

theorem ofReal_smul_ofSpace (t : ℝ) (x : Space) : (t : ℂ) • ofSpace x = ofSpace (t • x) := by
  ext; /-> x✝ : Fin 3  ⊢ (↑t • ofSpace x) x✝ = ofSpace (t • x) x✝ -/ simp [ofSpace]

/-- A moved dipole, by its midpoint and its axis. -/
theorem dipole_eq_centred (g : RigidMotion) (d : ℝ) :
    dipole g d = (g 0, g 0) + centred (d • g.linearIsometryEquiv Dir.up) := by
  have e (t) : g (onAxis t) = g 0 + t • g.linearIsometryEquiv Dir.up := by
    rw [← map_smul, add_comm, ← vadd_eq_add, ← g.map_vadd]
    --> ⊢ g (onAxis t) = g (t • ↑Dir.up +ᵥ 0)
    congr 1
    --> ⊢ onAxis t = t • ↑Dir.up +ᵥ 0
    ext i
    --> i : Fin 3  ⊢ (onAxis t).ofLp i = (t • ↑Dir.up +ᵥ 0).ofLp i
    fin_cases i <;> simp [onAxis, Dir.up]
  simp only [dipole, upright, e, centred, Prod.mk_add_mk, Prod.mk.injEq]
  --> ⊢ g 0 + (d / 2) • … = g 0 + 2⁻¹ • d • (AffineIsometryEquiv.linearIsometryEquiv g) ↑Dir.up ∧ g 0 + (-d / 2) • (AffineIsometryEquiv.linearIsometryEquiv g) ↑Dir.up = g 0 + -(2⁻¹ • d • (AffineIsometryEquiv.linearIsometryEquiv g) ↑Dir.up)
  constructor <;> module

/-- Any centre and axis can be reached by a rigid motion. -/
theorem hasLength_shift {n : Space} (hn : ‖n‖ = 1) (r : Space) :
    HasLength ((r, r) + centred (d • n)) d := by
  obtain ⟨U, e, -⟩ := exists_isometry_pair (y := 0) (Dir.up.norm.trans hn.symm) rfl (by simp)
  --> U : Space ≃ₗᵢ[ℝ] Space;  e : U ↑Dir.up = n
  have h : U.toAffineIsometryEquiv.trans (.constVAdd ℝ Space r) 0 = r := by simp
  exact ⟨_, (dipole_eq_centred ..).trans (by rw [h, ← e]; /-> ⊢ (r, r) + centred (d • (U.toAffineIsometryEquiv.trans (AffineIsometryEquiv.constVAdd ℝ Space r)).linearIsometryEquiv ↑Dir.up) = (r, r) + centred (d • U ↑Dir.up) -/ rfl)⟩

theorem hasLength_centred {n : Space} (hn : ‖n‖ = 1) : HasLength (centred (d • n)) d :=
  zero_add (centred _) ▸ hasLength_shift hn 0

theorem norm_cos_smul_add_sin_smul {a b : Dir} (h : ⟪a.1, b⟫ = 0) (θ : ℝ) :
    ‖cos θ • a.1 + sin θ • b.1‖ = 1 := by
  rw [← sq_eq_sq₀ (norm_nonneg _) zero_le_one, norm_orthonormal_sq h, cos_sq_add_sin_sq, one_pow]

theorem norm_im_smul_arc {a b : Dir} (h : ⟪a.1, b⟫ = 0) {z : ℂ} {y : ℝ} (hd : 0 < d)
    (hz : |z.im| < arsinh (y / d)) : ‖(d • arc a b z).im‖ ≤ y := by
  rw [(re_real_smul _ _).2, norm_smul_of_nonneg hd.le, ← le_div_iff₀' hd]; /-> ⊢ ‖(arc a b z).im‖ ≤ y / d -/ exact (norm_arc h hz).2

theorem shift_endsAt (r : Space) (v : ComplexPoint) : shift r (endsAt 0 v) = endsAt r v := by
  simp only [shift, endsAt, ← add_assoc, ← ofSpace_add, add_zero]

theorem Prolongs.endsAt_eq {x y r : Space} (h : Prolongs F Γ P extra)
    (hP : P ((r, r) + centred x) (centred y)) :
    F (endsAt r (ofSpace x)) (endsAt 0 (ofSpace y)) = Γ ((r, r) + centred x) (centred y) := by
  rw [endsAt_ofSpace, endsAt_ofSpace, Prod.mk_zero_zero, zero_add, h.eq hP]

variable (H : StripChecks) (hi : i < up_strips)
include H

theorem continuous_connected_sub (kF : ℕ → Fermi) {τ : ℕ} (hτ : τ < 2) (c : ℂ) :
    Continuous fun p : Dipole × Dipole =>
      spinConnected kF seriesFun τ p.1 p.2 - c * coherent kF seriesFun τ p.1 p.2 := by
  have hf := continues_series H.hasCells
  --> hf : ∀ s < 3, Continues (seriesExt s) (series s).eval
  simp only [← continuation_ofDipole hf hτ, ofDipole]
  --> ⊢ Continuous fun p => continuation kF seriesExt τ c (ofSpace p.1.1, ofSpace p.1.2) (ofSpace p.2.1, ofSpace p.2.2)
  exact (differentiable_continuation hf hτ).continuous.comp₂ (by fun_prop) (by fun_prop)

theorem strip_width_nonneg (i s : ℕ) : 0 ≤ up_strip_width i s :=
  mul_nonneg (Nat.cast_nonneg _) (H.hasCells 0 four_pos).step.le

theorem endsInStrip_real (i s : ℕ) (x : Space) :
    EndsInStrip (up_strip_width i s) (endsAt 0 (ofSpace x)) :=
  endsInStrip_endsAt (by simp [strip_width_nonneg H]) 0

theorem up_joint_growth_anti {a b a' b' : ℝ} (ha : a ∈ Set.Icc 0 a') (hb : b ∈ Set.Icc 0 b') :
    up_joint_growth i a' b' ∈ Set.Icc 0 (up_joint_growth i a b) := by
  have g₀ := up_spin_growth_nonneg H.hasCells i
  --> g₀ : ∀ (s : ℕ), 0 ≤ up_spin_growth i s
  refine ⟨sum_nonneg fun s _ => mul_nonneg (g₀ s) (exp_nonneg _), sum_le_sum fun s _ => ?_⟩
  --> s : ℕ;  x✝ : s ∈ range 2
  --> ⊢ up_spin_growth i s * rexp (up_contact i s a' + up_contact i s b') ≤ up_spin_growth i s * rexp (up_contact i s a + up_contact i s b)
  have : 0 ≤ up_contact_size i s 1 := le_max_of_le_right (exp_nonneg _)
  unfold up_contact
  --> ⊢ up_spin_growth i s * rexp (min (up_contact_size i s 0) (up_contact_size i s 1 / (2 + a' ^ 2)) + min (up_contact_size i s 0) (up_contact_size i s 1 / (2 + b' ^ 2))) ≤ up_spin_growth i s * rexp (min (up_contact_size i s 0) (up_contact_size i s 1 / (2 + a ^ 2)) + min (up_contact_size i s 0) (up_contact_size i s 1 / (2 + b ^ 2)))
  gcongr
  --> ⊢ 0 ≤ up_spin_growth i s
  exacts [g₀ s, ha.1, ha.2, hb.1, hb.2]

namespace Prolongs

include hi

section

variable {A B : ComplexEnds} (h : Prolongs F Γ P extra) (hA : EndsInStrip (up_strip_width i 0) A)
  (hB : EndsInStrip (up_strip_width i 1) B)
include h hA hB

theorem norm_le {a b : ℝ} (ha : a ∈ Set.Icc 0 ‖A.1.re - B.1.re‖)
    (hb : b ∈ Set.Icc 0 ‖A.2.re - B.2.re‖) : ‖F A B‖ ≤ up_joint_growth i a b + extra i := by
  grw [(h.le hi hA hB).2, (H.strips i hi).contactBound_le H.hasCells hA hB ha hb]

/-- The first ends or the second ends are at least as far apart as the centres. -/
theorem norm_le_radial {x c : Space} (e : A.1.re - B.1.re = x + c ∧ A.2.re - B.2.re = x + -c)
    (hc : ‖c‖ ≤ ℓ) : ‖F A B‖ ≤ up_joint_growth i ‖x‖ (max 0 (‖x‖ - ℓ)) + extra i := by
  have key {a b} := h.norm_le (a := a) (b := b) H hi hA hB
  --> key : ∀ {a b : ℝ}, a ∈ Set.Icc 0 ‖A.1.re - B.1.re‖ → b ∈ Set.Icc 0 ‖A.2.re - B.2.re‖ → ‖F A B‖ ≤ up_joint_growth i a b + extra i
  have near {c : Space} (hc : ‖c‖ ≤ ℓ) : max 0 (‖x‖ - ℓ) ∈ Set.Icc 0 ‖x + c‖ :=
    ⟨le_max_left .., max_le (norm_nonneg _) (by linarith [norm_le_add_norm_add x c])⟩
  have far := norm_add_le (x + c) (x + -c)
  --> far : ‖x + c + (x + -c)‖ ≤ ‖x + c‖ + ‖x + -c‖
  rw [show x + c + (x + -c) = (2 : ℝ) • x by module, norm_smul, norm_two, two_mul] at far
  --> far : ‖x‖ + ‖x‖ ≤ ‖x + c‖ + ‖x + -c‖
  rw [e.1, e.2] at key
  --> key : ∀ {a b : ℝ}, a ∈ Set.Icc 0 ‖x + c‖ → b ∈ Set.Icc 0 ‖x + -c‖ → ‖F A B‖ ≤ up_joint_growth i a b + extra i
  obtain far | far := le_or_le_of_add_le_add far
  --> far : ‖x‖ ≤ ‖x + c‖
  · exact key ⟨norm_nonneg x, far⟩ (near (by rwa [norm_neg]))
  --> far : ‖x‖ ≤ ‖x + -c‖
  · simpa only [up_joint_growth, add_comm (up_contact _ _ ‖x‖)] using
      key (near hc) ⟨norm_nonneg x, far⟩

end

/-- Both dipoles may move along entire curves. -/
theorem spiked {Y : ℝ} {f : ℝ → Space → ℂ} (h : Prolongs F Γ P extra)
    (hY : 0 < Y) (A B : ℂ → ComplexEnds)
    (le : ∀ z : ℂ, |z.im| < Y →
      EndsInStrip (up_strip_width i 0) (A z) ∧ EndsInStrip (up_strip_width i 1) (B z))
    (e : ∀ (t : ℝ) r, F (shift r (A t)) (B t) = f t r) (hA : Differentiable ℂ A := by fun_prop)
    (hB : Differentiable ℂ B := by fun_prop) :
    Spiked Y (up_growth i + extra i) ((up_growth i + extra i) * up_contact_mass i)
      (fun r z => ‖F (shift r (A z)) (B z)‖) f := by
  refine ⟨fun r => .of_entire hY (h.entire.comp (f := fun z => (shift r (A z), B z)) (by fun_prop))
    (e · r) fun _ _ => le_rfl, fun hz => ?_⟩
  --> z✝ : ℂ;  hz : |z✝.im| < Y
  --> ⊢ IntegralLe (fun r => max 0 (‖F (shift r (A z✝)) (B z✝)‖ ^ 2 - (up_growth i + extra i) ^ 2)) …
  obtain ⟨hA, hB⟩ := le _ hz
  --> hA : EndsInStrip (up_strip_width i 0) (A z✝);  hB : EndsInStrip (up_strip_width i 1) (B z✝)
  exact ((H.strips i hi).integralLe_contactBound H.hasCells hA hB (h.le hi hA hB).1).of_le
    fun r => by grw [(h.le hi (hA.shift r) hB).2]

variable (h : Prolongs F Γ (HasLength · d ∧ HasLength · d') extra)
include h

/-- Either dipole may be turned by a complex angle. -/
theorem turns {α v : ℝ} (hα : 0 < α) (hv : 0 < v) (D : ℕ) :
    letI M := up_growth i + extra i
    letI T (side d f) := 0 < up_strip_width i side → 0 < d →
      ∀ m : Dir, Turns (arsinh (2 * up_strip_width i side / d)) (α * (1 - exp (-v)))
        (exp (D * v) * (M ^ 2 * flatVolume α D + M * up_contact_mass i))
        fun n r => flatTop α D ‖r‖ * (f : Space → Space → Space → ℂ) n m r
    T 0 d (fun n m => onShells Γ d d' (n, m)) ∧ T 1 d' fun n m => onShells Γ d d' (m, n) := by
  have still := endsInStrip_real H i
  --> still : ∀ (s : ℕ) (x : Space), EndsInStrip (up_strip_width i s) (endsAt 0 (ofSpace x))
  constructor <;> intro hw hd m a b e <;> obtain ⟨entire, pos⟩ :=
    And.intro (differentiable_arc a b) (arsinh_pos_iff.2 (div_pos (mul_pos two_pos hw) hd))
  --> hw : 0 < up_strip_width i 0;  hd : 0 < d;  m a b : Dir;  e : ⟪↑a, ↑b⟫ = 0
  --> entire : Differentiable ℂ (arc a b);  pos : 0 < arsinh (2 * up_strip_width i 0 / d)
  --> ⊢ Damped (arsinh (2 * up_strip_width i 0 / d)) (α * (1 - rexp (-v))) … fun θ => (fun n r => ↑(flatTop α D ‖r‖) * (fun n m => onShells Γ d d' (n, m)) n (↑m) r) (cos θ • ↑a + sin θ • ↑b)
  on_goal 1 => refine (h.spiked H hi pos (endsAt 0 <| d • arc a b ·) _ (fun _ hz =>
    ⟨endsInStrip_endsAt (norm_im_smul_arc e hd hz) 0, still 1 (d' • m)⟩) ?_).damped hα hv
  on_goal 2 => refine (h.spiked H hi pos _ (endsAt 0 <| d' • arc a b ·) (fun _ hz =>
    ⟨still 0 (d • m), endsInStrip_endsAt (norm_im_smul_arc e hd hz) 0⟩) ?_).damped hα hv
  --> ⊢ ∀ (t : ℝ) (r : Space), F (shift r (endsAt 0 (d • arc a b ↑t))) (endsAt 0 (ofSpace (d' • ↑m))) = (fun n m => onShells Γ d d' (n, m)) (cos t • ↑a + sin t • ↑b) (↑m) r
  all_goals
    simp only [shift_endsAt, arc_ofReal, ← ofSpace_real_smul]
    refine fun θ r => h.endsAt_eq ⟨hasLength_shift ?_ r, hasLength_centred ?_⟩ <;>
      simp [norm_cos_smul_add_sin_smul e]

/-- The two dipoles share the imaginary part of their distance. -/
theorem tube (hΓ : IsCorrelation Γ) (hY : 0 < up_strip_width i 0 + up_strip_width i 1)
    (hℓ : |d| + |d'| ≤ 2 * ℓ) (n n' : Dir) :
    SpikedTube (up_strip_width i 0 + up_strip_width i 1) (up_growth i + extra i)
      ((up_growth i + extra i) * up_contact_mass i)
      (fun r => up_joint_growth i r (max 0 (r - ℓ)) + extra i) (onShells Γ d d' (n, n')) := by
  -- The dipoles move in opposite directions, each by its share `s` of the shift.
  let s (k) := up_strip_width i k / (up_strip_width i 0 + up_strip_width i 1)
  have e : s 0 = 1 - s 1 := by simp only [s]; field_simp; /-> ⊢ up_strip_width i 0 = up_strip_width i 0 + up_strip_width i 1 - up_strip_width i 1 -/ ring
  let move (k : ℕ) (A : Dipole) (ω : Dir) (z : ℂ) : ComplexEnds :=
    (z • ofSpace (s k • ω) + ofSpace A.1, z • ofSpace (s k • ω) + ofSpace A.2)
  -- Each dipole then stays in its own strip.
  have strip {k A ω} {z : ℂ} (hz : |z.im| < up_strip_width i 0 + up_strip_width i 1) :
      EndsInStrip (up_strip_width i k) (move k A ω z) := by
    have h₀ : 0 ≤ s k := div_nonneg (strip_width_nonneg H i k) hY.le
    simpa [EndsInStrip, move, norm_smul, abs_of_nonneg h₀] using
      (mul_le_mul_of_nonneg_right hz.le h₀).trans_eq (mul_div_cancel₀ _ hY.ne')
  have zero (k) := @strip k 0 n 0 (by simpa)
  --> zero : ∀ (k : ℕ), EndsInStrip (up_strip_width i k) (move k 0 n 0)
  refine ⟨((hΓ.shells d d').1.comp (Prod.mk _)).1, ?_, fun r₀ le => ?_, fun ω =>
    ⟨_, h.spiked H hi hY (move 0 (centred (d • n)) ω) (move 1 (centred (d' • n')) (-ω))
        (fun _ hz => ⟨strip hz, strip hz⟩) fun t r => ?_,
      fun r z hz => ⟨norm_nonneg _,
        h.norm_le_radial H hi ((strip hz).shift r) (strip hz)
          (c := (2⁻¹ : ℝ) • (d • n - d' • n')) ?_ ?_⟩⟩⟩
  --> ⊢ Continuous fun r => up_joint_growth i r (max 0 (r - ℓ)) + extra i
  · unfold up_joint_growth up_contact; /-> ⊢ Continuous fun r => ∑ s ∈ range 2, up_spin_growth i s * rexp (min (up_contact_size i s 0) (up_contact_size i s 1 / (2 + r ^ 2)) + min (up_contact_size i s 0) (up_contact_size i s 1 / (2 + max 0 (r - ℓ) ^ 2))) + extra i -/ fun_prop (disch := intro; positivity)
  --> r₀ : 0 ≤ r✝;  le : r✝ ≤ s✝
  --> ⊢ up_joint_growth i s✝ (max 0 (s✝ - ℓ)) + extra i ∈ Set.Icc 0 (up_joint_growth i r✝ (max 0 (r✝ - ℓ)) + extra i)
  · exact (up_joint_growth_anti H ⟨r₀, le⟩ ⟨le_max_left .., by gcongr⟩).imp
      (add_nonneg · (h.le hi (zero 0) (zero 1)).1) (add_le_add · le_rfl)
  --> ω : Dir;  t : ℝ;  r : Space
  --> ⊢ F (shift r (move 0 (centred (d • ↑n)) ω ↑t)) (move 1 (centred (d' • ↑n')) (-ω) ↑t) = onShells Γ d d' (↑n, ↑n') (r + t • ↑ω)
  · simp only [move, shift, ofReal_smul_ofSpace, ← ofSpace_add, ← add_assoc]
    --> ⊢ F (ofSpace (r + t • s 0 • ↑ω + (centred (d • ↑n)).1), ofSpace (r + t • s 0 • ↑ω + (centred (d • ↑n)).2)) (ofSpace (t • s 1 • ↑(-ω) + (centred (d' • ↑n')).1), ofSpace (t • s 1 • ↑(-ω) + (centred (d' • ↑n')).2)) = …
    refine (h.eq ⟨hasLength_shift n.norm _, hasLength_shift n'.norm _⟩).trans
      (.trans ?_ (hΓ.translate (t • s 1 • (-ω).1) ..))
    --> ⊢ Γ ((r + t • s 0 • ↑ω, r + t • s 0 • ↑ω) + centred (d • ↑n)) ((t • s 1 • ↑(-ω), t • s 1 • ↑(-ω)) + centred (d' • ↑n')) = Γ ((t • s 1 • ↑(-ω), t • s 1 • ↑(-ω)) + ((r + t • ↑ω, r + t • ↑ω) + centred (d • (↑n, ↑n').1))) ((t • s 1 • ↑(-ω), t • s 1 • ↑(-ω)) + centred (d' • (↑n, ↑n').2))
    rw [← add_assoc, Prod.mk_add_mk _ (r + _), e, coe_neg_sphere]
    --> ⊢ Γ ((r + t • (1 - s 1) • ↑ω, r + t • (1 - s 1) • ↑ω) + centred (d • ↑n)) ((t • s 1 • -↑ω, t • s 1 • -↑ω) + centred (d' • ↑n')) = Γ ((t • s 1 • -↑ω + (r + t • ↑ω), t • s 1 • -↑ω + (r + t • ↑ω)) + centred (d • (↑n, ↑n').1)) ((t • s 1 • -↑ω, t • s 1 • -↑ω) + centred (d' • (↑n, ↑n').2))
    congr 3 <;> module
  --> ω : Dir;  r : Space;  z : ℂ;  hz : |z.im| < up_strip_width i 0 + up_strip_width i 1
  --> ⊢ (shift r (move 0 (centred (d • ↑n)) ω z)).1.re - (move 1 (centred (d' • ↑n')) (-ω) z).1.re = r + z.re • ↑ω + 2⁻¹ • (d • ↑n - d' • ↑n') ∧ (shift r (move 0 (centred (d • ↑n)) ω z)).2.re - (move 1 (centred (d' • ↑n')) (-ω) z).2.re = r + z.re • ↑ω + -(2⁻¹ • (d • ↑n - d' • ↑n'))
  · constructor <;> simp [move, e, centred] <;> module
  --> ω : Dir;  r : Space;  z : ℂ;  hz : |z.im| < up_strip_width i 0 + up_strip_width i 1
  --> ⊢ ‖2⁻¹ • (d • ↑n - d' • ↑n')‖ ≤ ℓ
  · grw [norm_smul, norm_sub_le, Dir.norm_smul, Dir.norm_smul, hℓ]; /-> ⊢ ‖2⁻¹‖ * (2 * ℓ) ≤ ℓ -/ simp

end Prolongs

variable (hC : NoiseChecks)
include hC

theorem prolongs_connected : Prolongs continued (connected seriesFun) ⊤ up_distant_growth :=
  ⟨differentiable_continued H, fun _ => continued_ofDipole H .., fun hi hA hB =>
    have far := norm_distant_le H hC hi hA hB
    ⟨(norm_nonneg _).trans far,
      joined_sub_distant .. ▸ norm_sub_le_of_le (norm_joined_zero_le H hC hi hA hB) far⟩⟩

include hi in
/-- The connected density matrix is analytic in each dipole, with values in `L²`. -/
theorem isAnalytic_connected (hΓ : IsCorrelation (connected seriesFun)) (B : Dipole) {m : ℝ}
    (hm : min (2 * up_kick_share 0 1)
      (‖B.1 - B.2‖ * max (up_taper_total 1 1) (up_taper_total 2 1)) ≤ m) :
    IsAnalytic (fun A _ => connected seriesFun A B) (up_strip_width i 0) (up_growth_norm i m) := by
  intro A _ v Y hY hv
  --> A v : Dipole;  Y : ℝ;  hY : 0 < Y;  hv : Y * ‖v‖ ≤ up_strip_width i 0
  --> ⊢ StripL2 Y (fun x => up_growth_norm i m) fun t r => … ((r, r) + (A + t • v)) B✝
  have h := prolongs_connected H hC
  --> h : Prolongs continued (connected seriesFun) ⊤ up_distant_growth
  let E (z : ℂ) : ComplexEnds := (ofSpace A.1 + z • ofSpace v.1, ofSpace A.2 + z • ofSpace v.2)
  refine ⟨fun t => (hΓ.isBdd.comp fun r : Space => ((r, r) + (A + t • v), B)).1, _, fun r =>
    .of_entire hY (h.entire.comp (f := fun z => (E z, shift (-r) (ofDipole B))) (by fun_prop))
      (fun t => ?_) fun _ _ => le_rfl, fun z hz => ?_⟩
  --> r : Space;  t : ℝ  ⊢ ((fun p => continued p.1 p.2) ∘ fun z => (E z, shift (-r) (ofDipole B))) ↑t = …
  · simp only [Function.comp, E, shift, ofDipole, ofReal_smul_ofSpace, ← ofSpace_add]
    --> ⊢ continued (ofSpace (A.1 + t • v.1), ofSpace (A.2 + t • v.2)) (ofSpace (-r + B.1), ofSpace (-r + B.2)) = connected seriesFun ((r, r) + (A + t • v)) B
    exact (h.eq (A := A + t • v) (B := (-r, -r) + B) trivial).trans (by rw [← hΓ.shift, neg_neg])
  --> z : ℂ;  hz : |z.im| < Y
  --> ⊢ NormLe volume (fun x => ↑‖((fun p => continued p.1 p.2) ∘ fun z => (E z, shift (-x) (ofDipole B))) z‖) (up_growth_norm i m)
  have b {x : Space} (h : ‖x‖ ≤ ‖v‖) := (mul_le_mul hz.le h (norm_nonneg _) hY.le).trans hv
  --> b : ∀ {x : Space}, ‖x‖ ≤ ‖v‖ → |z.im| * ‖x‖ ≤ up_strip_width i 0
  have key := ((outerNormLe_continued (A := E z) H hC hi
    (by simp [EndsInStrip, E, norm_smul, b (norm_fst_le v), b (norm_snd_le v)]) hm).comp
    (Measure.measurePreserving_neg _)).normLe
    (h.entire.continuous.comp₂ continuous_const (by fun_prop)).aestronglyMeasurable
  --> key : NormLe volume (fun r => continued (E z) (shift (-r) (ofDipole B))) (up_growth_norm i m)
  exact ⟨key.1.norm.ofReal, by simpa using key.2⟩

end Jellium.TwoSided

end Jellium.Upper.TwoSided.Continued

section Jellium.Upper.TwoSided.Knots

/-!
# From a fine grid of lengths to a few shells

The correlation is analytic in the length of a dipole, so it can be interpolated. The charge that
multiplies the error oscillates fast, while the error is smooth in the distance of the dipoles.

We remove one length at a time (`ChargeChecks.norm_removed_sub_le`). Its *knots* are the solved
lengths and the remaining helpers, with both signs, and they collect its charge. The result is
`ChargeChecks.norm_energy_sub_le`.
-/

open MeasureTheory Real Finset Numerics Jellium.Kick Jellium.Math Jellium.Growth Jellium.Dipoles
open scoped Shortcuts

namespace Jellium.TwoSided

theorem up_rising_sum_eq (N k : ℕ) (x y : ℝ) :
    up_rising_sum N k x y =
      ∑ n ∈ range N, ∏ i ∈ range n, (x + (k + i : ℕ) * y) / ((k + i : ℕ) + 1) := by
  induction N generalizing k with
  --> ⊢ up_rising_sum 0 k x y = ∑ n ∈ range 0, ∏ i ∈ range n, (x + ↑(k + i) * y) / (↑(k + i) + 1)
  | zero => rw [up_rising_sum]; /-> ⊢ (if 0 = 0 then 0 else 1 + (x + ↑k * y) / (↑k + 1) * up_rising_sum (0 - 1) (k + 1) x y) = … -/ rfl
  | succ N ih =>
    --> ih : ∀ (k : ℕ), up_rising_sum N k x y = ∑ n ∈ range N, ∏ i ∈ range n, (x + ↑(k + i) * y) / (↑(k + i) + 1)
    --> ⊢ up_rising_sum (N + 1) k x y = ∑ n ∈ range (N + 1), ∏ i ∈ range n, (x + ↑(k + i) * y) / (↑(k + i) + 1)
    rw [up_rising_sum, ite_eq_right N.succ_ne_zero, Nat.add_sub_cancel, ih, sum_range_succ',
      add_comm, mul_comm, sum_mul]
    --> ⊢ ∑ i ∈ range N, (∏ i ∈ range i, (x + ↑(k + 1 + i) * y) / (↑(k + 1 + i) + 1)) * ((x + ↑k * y) / (↑k + 1)) + 1 = ∑ k_1 ∈ range N, ∏ i ∈ range (k_1 + 1), (x + ↑(k + i) * y) / (↑(k + i) + 1) + ∏ i ∈ range 0, (x + ↑(k + i) * y) / (↑(k + i) + 1)
    simp only [prod_range_succ', add_zero, prod_range_zero, add_right_comm k 1, add_assoc k]

theorem up_flat_top_eq : up_flat_top = flatTop := by
  ext
  --> x✝² : ℝ;  x✝¹ : ℕ;  x✝ : ℝ  ⊢ up_flat_top x✝² x✝¹ x✝ = flatTop x✝² x✝¹ x✝
  simp [up_flat_top, up_rising_sum_eq, flatTop, poissonBelow, Nat.factorial_eq_prod_range_add_one,
    -prod_range_add_one_eq_factorial]

theorem up_flat_volume_eq : up_flat_volume = flatVolume := by
  ext
  --> x✝¹ : ℝ;  x✝ : ℕ  ⊢ up_flat_volume x✝¹ x✝ = flatVolume x✝¹ x✝
  simp only [up_flat_volume, up_rising_sum_eq, mul_sum, zero_add, mul_one, add_comm (3 / 2 : ℝ)]
  --> ⊢ ∑ i ∈ range (x✝ + 1), up_bell_mass x✝¹ * ∏ x ∈ range i, (↑x + 3 / 2) / (↑x + 1) = flatVolume x✝¹ x✝
  rfl

/-- The error of interpolating `f` at removed length number `i`. -/
noncomputable def knotError (i : ℕ) (f : ℝ → ℂ) : ℂ :=
  f (up_knot i (up_knots i)) - ∑ a ∈ range (up_knots i), up_knot_share i a * f (up_knot i a)

/-- What `connected` subtracts depends only on the two lengths. -/
noncomputable def disconnected (d d' : ℝ) : ℂ :=
  distant (ofDipole (upright d)) (ofDipole (upright d'))

/-- Uncorrelated dipoles don't care where they are, or where they point. -/
theorem distant_endsAt (H : StripChecks) (d d' : ℝ) (n n' : Dir) (r r' : Space) :
    distant (endsAt r (ofSpace (d • n))) (endsAt r' (ofSpace (d' • n'))) = disconnected d d' := by
  obtain ⟨g, e⟩ := hasLength_shift (d := d) n.norm r
  --> g : RigidMotion;  e : dipole g d = (r, r) + centred (d • ↑n)
  obtain ⟨g', e'⟩ := hasLength_shift (d := d') n'.norm r'
  --> g' : RigidMotion;  e' : dipole g' d' = (r', r') + centred (d' • ↑n')
  obtain ⟨hf, hJ⟩ := And.intro (continues_series H.hasCells) (isCentral_series H.hasCells)
  --> hf : ∀ s < 3, Continues (seriesExt s) (series s).eval;  hJ : ∀ s < 3, IsCentral (seriesFun s)
  have moved (kF s hs g A k) :=
    seaMoment_comp_motion (kF := kF) (k := k) g (isKick_dipoleKick (hJ s hs).1 A).2
  --> moved : ∀ (kF : ℝ), ∀ s < 3, ∀ (g : RigidMotion) (A : Dipole) (k : ℕ) (x y : Fin k → Space), seaMoment kF (fun x => dipoleKick (seriesFun s) A (g x)) x y = seaMoment kF (dipoleKick (seriesFun s) A) (fun x_1 => g (x x_1)) fun x => g (y x)
  simp (disch := decide) only [endsAt_ofSpace, ← e, ← e', disconnected, distant, distantPart,
    logDamping, neg_add_cancel_right, fun s hs => (hf s hs).kick_ofDipole, (hf 2 _).noise_ofDipole,
    dipole, complexMoment_ofDipole, noise, seaDet, (hJ 2 _).motion,
    fun s hs => (hJ s hs).kick_motion, moved, Matrix.empty_eq fun _ => (_ : RigidMotion) _]
  simp [Matrix.cons_fin_one]

theorem endsInStrip_length {z : ℂ} {σ : ℝ} (hz : |z.im| < 2 * σ) (n : Dir) :
    EndsInStrip σ (endsAt 0 (z • ofSpace n)) :=
  endsInStrip_endsAt (by simp [Dir.norm_smul, hz.le]) 0

local notation "Γ" => connected seriesFun
local notation "𝕨" => flatTop (1 / 8) up_knot_degree

theorem joined_endsAt (H : StripChecks) (hΓ : IsCorrelation Γ) (d d' : ℝ) (n n' : Dir)
    (r x : Space) :
    joined 0 (endsAt r (ofSpace (d • n))) (endsAt (-x) (ofSpace (d' • n'))) =
      onShells Γ d d' (n, n') (r + x) + disconnected d d' := by
  rw [← distant_endsAt H d d' n n' r (-x), ← sub_eq_iff_eq_add, joined_sub_distant, endsAt_ofSpace,
    endsAt_ofSpace, continued_ofDipole H, onShells, ← hΓ.translate (-x) _ (centred _), ← add_assoc]
  --> ⊢ Γ ((r, r) + centred (d • ↑n)) ((-x, -x) + centred (d' • ↑n')) = Γ ((-x, -x) + (r + x, r + x) + centred (d • (↑n, ↑n').1)) ((-x, -x) + centred (d' • (↑n, ↑n').2))
  simp

namespace ChargeChecks

variable (h : ChargeChecks) (hΓ : IsCorrelation Γ) (hC : NoiseChecks)
include h

section Removal

variable {i : ℕ} {M : ℝ} (hi : i < up_removals) (d' : ℝ) (n n' ω : Dir)
include hi

theorem norm_knotError_le {f} (hf : Strip (2 * up_fine_width) (fun _ => M) f) :
    ‖knotError i f‖ ≤ up_knot_gain i * M :=
  hf.interpolate fun a ha b hb e =>
    le_antisymm (not_lt.1 fun l => by simpa [e] using h.knots i hi a (mem_range.1 ha) b l)
      (not_lt.1 fun l => by simpa [e] using h.knots i hi b (mem_range.1 hb) a l)

theorem normLe_knotError {F} (hF : StripL2 (2 * up_fine_width) (fun _ => M) F) :
    NormLe volume (fun r => knotError i (F · r)) (up_knot_gain i * M) :=
  hF.normLe_sub_sum (prod_nonneg fun _ _ => abs_nonneg _) (h.norm_knotError_le hi)

/-- The error under a weight of volume `V`. The second dipole may be complex. -/
theorem normLe_mul_knotError {F G P extra s B V} {w : Space → ℝ} (hF : Prolongs F G P extra)
    (hs : s < up_strips) (e : up_strip_width s 0 = up_fine_width)
    (hB : EndsInStrip (up_strip_width s 1) B) (hV : IntegralLe w V) (hm : Measurable w)
    (hw : ∀ r, w r ∈ Set.Icc 0 1) :
    NormLe volume (fun r => w r * knotError i fun d => F (endsAt r (ofSpace (d • n))) B)
      (up_knot_gain i * √(up_growth_square s (extra s) V)) :=
  (h.normLe_knotError hi
    ((hF.spiked h.strips hs (mul_pos two_pos h.fine.2.2) (endsAt 0 <| · • ofSpace n) _
      (fun _ hz => ⟨e ▸ endsInStrip_length hz n, hB⟩) fun _ _ => rfl).stripL2
      (fun _ => hm.complex_ofReal.mul
        (hF.entire.continuous.comp₂ (by fun_prop) continuous_const).measurable) hw hV)).congr
    fun r => by simp only [knotError, shift_endsAt, ofReal_smul_ofSpace, mul_sub, mul_sum,
      mul_left_comm (w r : ℂ)]

include hC

/-- The error of the disconnected part is constant, and so as smooth as the window. -/
theorem stripL2_disconnected :
    StripL2 (up_reach_tube 1) (fun _ => up_knot_gain i * up_knot_under 1)
      fun t r => 𝕨 ‖r + t • ω.1‖ * knotError i (disconnected · d') := by
  have H := h.strips
  --> H : StripChecks
  have le := h.norm_knotError_le hi (f := (disconnected · d'))
    (.of_entire (mul_pos two_pos h.fine.2.2)
      ((differentiable_distant H).comp
        (f := fun z : ℂ => (endsAt 0 (z • ofSpace ω), endsAt 0 (ofSpace (d' • ω)))) (by fun_prop))
      (fun _ => by rw [Function.comp, ofReal_smul_ofSpace, distant_endsAt H]) fun _ hz =>
        norm_distant_le H hC h.fine.2.1 (endsInStrip_length hz ω) (endsInStrip_real H ..))
  --> le : ‖knotError i fun x => disconnected x d'‖ ≤ up_knot_gain i * up_distant_growth up_fine_strip
  have hα : (0 : ℝ) < 1 / 8 := by norm_num
  simp only [up_knot_under, mul_left_comm (up_knot_gain i), up_flat_volume_eq]
  --> ⊢ StripL2 (up_reach_tube 1) (fun x => rexp (2 * (1 / 8) * up_reach_tube 1 ^ 2) * (up_knot_gain i * if 1 = 0 then √(up_growth_square up_knot_strip 0 (flatVolume (1 / 8) up_knot_degree)) else up_distant_growth up_fine_strip * √(flatVolume (1 / 8) up_knot_degree))) …
  refine stripL2_flatTop _ hα (h.tubes 1 one_lt_two).1 ω measurable_const
    (fun _ => differentiable_const _) (fun _ _ => rfl) fun _ _ y => ?_
  --> x✝¹ : ℂ;  x✝ : |x✝¹.im| < up_reach_tube 1;  y : Space
  --> ⊢ NormLe volume (fun r => ↑(𝕨 ‖r - y‖) * …) (up_knot_gain i * if 1 = 0 then √(up_growth_square up_knot_strip 0 (flatVolume (1 / 8) up_knot_degree)) else up_distant_growth up_fine_strip * √(flatVolume (1 / 8) up_knot_degree))
  obtain ⟨_, int, below, total⟩ := (integralLe_flatTop (N := up_knot_degree) hα).comp_sub y
  --> w✝ : Space → ℝ;  int : Integrable w✝ volume;  below : ∀ (t : Space), (fun t => 𝕨 ‖t - y‖) t ≤ w✝ t
  --> total : ∫ (t : Space), w✝ t ≤ flatVolume (1 / 8) up_knot_degree
  refine (((NormLe.of_sq_le (by fun_prop) int (.of_forall fun r => le_trans ?_ (below r))
    total).const_mul le).congr fun _ => mul_comm ..).mono (mul_assoc ..).le
  --> r : Space  ⊢ ‖↑(𝕨 ‖r - y‖)‖ ^ 2 ≤ (fun t => 𝕨 ‖t - y‖) r
  simpa using pow_le_of_le_one (flatTop_nonneg hα _) (flatTop_le_one hα _) two_ne_zero

include hΓ in
/-- For the joint part, a complex shift moves the second dipole. -/
theorem stripL2_joint :
    StripL2 (up_reach_tube 0) (fun _ => up_knot_gain i * up_knot_under 0) fun t r =>
      𝕨 ‖r + t • ω.1‖ *
        knotError i fun d => onShells Γ d d' (n, n') (r + t • ω) + disconnected d d' := by
  obtain ⟨H, strip, tube, rows⟩ := And.intro h.strips h.joint
  --> H : StripChecks;  strip : up_knot_strip < up_strips
  --> tube : up_reach_tube 0 ≤ up_strip_width up_knot_strip 1
  --> rows : up_strip_rows up_knot_strip 0 = up_strip_rows up_fine_strip 0
  have P : Prolongs (joined 0) 0 ⊥ 0 := ⟨differentiable_joined H, False.elim,
    fun hi hA hB => ⟨le_rfl, by simpa using norm_joined_zero_le H hC hi hA hB⟩⟩
  have hα : (0 : ℝ) < 1 / 8 := by norm_num
  have hm (d) := ((hΓ.shells d d').1.comp (Prod.mk (n.1, n'.1))).1
  --> hm : ∀ (d : ℝ), Measurable fun y => onShells Γ d d' ((↑n, ↑n'), y).1 ((↑n, ↑n'), y).2
  let B (z : ℂ) : ComplexEnds := (z • ofSpace (-ω.1) + (2⁻¹ : ℝ) • ofSpace (d' • n'),
    z • ofSpace (-ω.1) + (-2⁻¹ : ℝ) • ofSpace (d' • n'))
  have entire := P.entire
  --> entire : Differentiable ℂ fun p => joined 0 p.1 p.2
  rw [up_knot_under, ite_eq_left rfl, mul_left_comm (up_knot_gain i), up_flat_volume_eq]
  --> ⊢ StripL2 (up_reach_tube 0) (fun x => rexp (2 * (1 / 8) * up_reach_tube 0 ^ 2) * (up_knot_gain i * √(up_growth_square up_knot_strip 0 (flatVolume (1 / 8) up_knot_degree)))) …
  refine stripL2_flatTop
    (f := fun r => knotError i fun d => onShells Γ d d' (n, n') r + disconnected d d')
    (fun z r => knotError i fun d => joined 0 (endsAt r (ofSpace (d • n))) (B z)) hα
    (h.tubes 0 two_pos).1 ω ?_ ?_ (fun r t => ?_) fun z hz y => ?_
  --> ⊢ Measurable fun r => knotError i fun d => onShells Γ d d' (↑n, ↑n') r + disconnected d d'
  iterate 2 unfold knotError; fun_prop
  --> r : Space;  t : ℝ  ⊢ (knotError i fun d => joined 0 (endsAt r (ofSpace (d • ↑n))) (B ↑t)) = …
  · simp only [← joined_endsAt H hΓ, B, ofReal_smul_ofSpace, smul_neg, ← endsAt.eq_1]
  --> z : ℂ;  hz : |z.im| < up_reach_tube 0;  y : Space
  --> ⊢ NormLe volume (fun r => ↑(𝕨 ‖r - y‖) * knotError i fun d => joined 0 (endsAt r (ofSpace (d • ↑n))) (B z)) …
  refine h.normLe_mul_knotError hi n P strip (congrArg (fun n : ℕ => n * up_cell_step 0) rows) ?_
    ((integralLe_flatTop hα).comp_sub y) (by fun_prop)
    fun _ => ⟨flatTop_nonneg hα _, flatTop_le_one hα _⟩
  --> ⊢ EndsInStrip (up_strip_width up_knot_strip 1) (B z)
  simp [EndsInStrip, B, re_real_smul, -neg_smul, Dir.norm_smul, hz.le.trans tube]

/-- What the window leaves out, within ball number `k`. -/
theorem normLe_rest (k : ℕ) :
    NormLe volume (fun r => (Metric.ball 0 (up_knot_ball k)).indicator (fun _ => 1) r *
        ((1 - 𝕨 ‖r‖ : ℝ) * knotError i (onShells Γ · d' (n, n') r)))
      (up_knot_gain i * up_knot_norm k) := by
  have hα : (0 : ℝ) < 1 / 8 := by norm_num
  have P := prolongs_connected h.strips hC
  --> P : Prolongs continued Γ ⊤ up_distant_growth
  have ball := measurableSet_ball (x := (0 : Space)) (ε := up_knot_ball k)
  --> ball : MeasurableSet (Metric.ball 0 ↑(up_knot_ball k))
  have key := h.normLe_mul_knotError hi n P h.fine.2.1 rfl (endsInStrip_real h.strips _ _ (d' • n'))
    (.of_eq (a := up_knot_ball k ^ 3 * (π * 4 / 3))
      ((integrableOn_const (C := 1) measure_ball_lt_top.ne).integrable_indicator ball)
      (by simp [integral_indicator ball, Measure.real, show 0 ≤ π * 4 / 3 by positivity]))
    (measurable_const.indicator ball) fun r => by unfold Set.indicator; /-> r : Space  ⊢ (if r ∈ Metric.ball 0 ↑(up_knot_ball k) then (fun x => 1) r else 0) ∈ Set.Icc 0 1 -/ split_ifs <;> simp
  --> key : NormLe volume (fun r => ↑((Metric.ball 0 ↑(up_knot_ball k)).indicator (fun x => 1) r) * knotError i fun d => continued (endsAt r (ofSpace (d • ↑n))) (endsAt 0 (ofSpace (d' • ↑n')))) (up_knot_gain i * √(up_growth_square up_fine_strip (up_distant_growth up_fine_strip) (↑(up_knot_ball k) ^ 3 * (π * 4 / 3))))
  have rest (r) := sub_nonneg.2 (flatTop_le_one (N := up_knot_degree) hα r)
  --> rest : ∀ (r : ℝ), 0 ≤ 1 - 𝕨 r
  rw [up_knot_norm, mul_left_comm, up_flat_top_eq]
  --> ⊢ NormLe volume … ((1 - 𝕨 ↑(up_knot_ball k)) * (up_knot_gain i * √(up_growth_square up_fine_strip (up_distant_growth up_fine_strip) (↑(up_knot_ball k) ^ 3 * (π * 4 / 3)))))
  refine (key.of_le
      (.mul (f := fun r => ((1 - 𝕨 ‖r‖ : ℝ) : ℂ)) (by fun_prop) key.memLp.aestronglyMeasurable)
      (rest _) fun r => ?_).congr fun r => ?_ <;>
    by_cases hr : ‖r‖ < up_knot_ball k
  --> r : Space;  hr : ‖r‖ < ↑(up_knot_ball k)
  --> ⊢ ‖((fun r => ↑(1 - 𝕨 ‖r‖)) * fun r => ↑(… (fun x => 1) r) * knotError i fun d => continued (endsAt r (ofSpace (d • ↑n))) (endsAt 0 (ofSpace (d' • ↑n')))) r‖ ≤ (1 - 𝕨 ↑(up_knot_ball k)) * ‖↑((Metric.ball 0 ↑(up_knot_ball k)).indicator (fun x => 1) r) * knotError i fun d => continued (endsAt r (ofSpace (d • ↑n))) (endsAt 0 (ofSpace (d' • ↑n')))‖
  · exact norm_mul_le_of_le ((Complex.norm_of_nonneg (rest _)).trans_le
      (sub_le_sub_left (flatTop_anti hα (norm_nonneg r) hr.le) 1)) le_rfl
  --> r : Space;  hr : ¬‖r‖ < ↑(up_knot_ball k)
  --> ⊢ ‖((fun r => ↑(1 - 𝕨 ‖r‖)) * fun r => ↑(… (fun x => 1) r) * knotError i fun d => continued (endsAt r (ofSpace (d • ↑n))) (endsAt 0 (ofSpace (d' • ↑n')))) r‖ ≤ (1 - 𝕨 ↑(up_knot_ball k)) * ‖↑((Metric.ball 0 ↑(up_knot_ball k)).indicator (fun x => 1) r) * knotError i fun d => continued (endsAt r (ofSpace (d • ↑n))) (endsAt 0 (ofSpace (d' • ↑n')))‖
  all_goals simp [hr, P.endsAt_eq trivial, onShells]

include hΓ in
/-- The whole error, which is least if the second dipole is short. -/
theorem normLe_whole :
    NormLe volume (fun r => knotError i (onShells Γ · d' (n, n') r))
      (up_knot_gain i * (up_knot_whole 0 + |d'| * (up_knot_whole 1 - up_knot_whole 0))) := by
  have key := h.normLe_knotError hi ((isAnalytic_connected h.strips h.fine.2.1 hC hΓ
    (centred (d' • n')) (min_le_right ..)).length h.fine.2.2 d' n n')
  --> key : NormLe volume (fun r => knotError i fun x => onShells (fun A x => Γ A (centred (d' • ↑n'))) x d' (↑n, ↑n') r) (up_knot_gain i * up_growth_norm up_fine_strip (‖(centred (d' • ↑n')).1 - (centred (d' • ↑n')).2‖ * max (up_taper_total 1 1) (up_taper_total 2 1)))
  unfold onShells at key ⊢
  --> key : NormLe volume (fun r => knotError i fun x => … ((r, r) + centred (x • (↑n, ↑n').1)) (centred (d' • (↑n, ↑n').2))) …
  --> ⊢ NormLe volume (fun r => knotError i fun x => Γ ((r, r) + centred (x • (↑n, ↑n').1)) (centred (d' • (↑n, ↑n').2))) …
  refine key.mono (congrArg (_ * ·) ?_).le
  --> ⊢ up_growth_norm up_fine_strip (‖(centred (d' • ↑n')).1 - (centred (d' • ↑n')).2‖ * max (up_taper_total 1 1) (up_taper_total 2 1)) = up_knot_whole 0 + …
  rw [show (centred (d' • n')).1 - (centred (d' • n')).2 = d' • n' by unfold centred; /-> ⊢ (2⁻¹ • d' • ↑n', -(2⁻¹ • d' • ↑n')).1 - (2⁻¹ • d' • ↑n', -(2⁻¹ • d' • ↑n')).2 = d' • ↑n' -/ module,
    Dir.norm_smul]
  --> ⊢ up_growth_norm up_fine_strip (|d'| * …) = …
  simp only [up_knot_whole, up_growth_norm]
  ring

include hΓ in
/-- The removal of one length. -/
theorem norm_removed_sub_le (u : ℕ) :
    let E (d) :=
      coupling (h.charge (up_charges + i)) (h.charge u) (onShells Γ d (up_charge_length u))
    ‖h.energy Γ (up_charges + i) u - ∑ a ∈ range (up_posts_left i),
        (up_knot_share i a * E (up_post a) +
          up_knot_share i (up_posts_left i + a) * E (-up_post a))‖ ≤
      up_knot_loss i u := by
  intro E
  --> E : ℝ → ℂ
  --> ⊢ ‖h.energy Γ (up_charges + i) u - ∑ a ∈ range (up_posts_left i), (↑(up_knot_share i a) * E (up_post a) + ↑(up_knot_share i (up_posts_left i + a)) * E (-up_post a))‖ ≤ up_knot_loss i u
  have bs (t) := (h.isCharge t).bdd
  --> bs : ∀ (t : ℕ), (h.charge t).Bdd
  have ht : up_charges + i ≠ up_shells := by unfold up_charges; /-> ⊢ up_shells + (1 + up_fine_outer) + i ≠ up_shells -/ omega
  have hα : (0 : ℝ) < 1 / 8 := by norm_num
  have hw := isBdd_flatTop (N := up_knot_degree) hα
  --> hw : IsBdd fun x => ↑(𝕨 ‖x‖)
  have hF (d) := hΓ.shells d (up_charge_length u)
  -- Inside a window, the error of interpolation is analytic in `r` too, which gains a factor.
  --> hF : ∀ (d : ℝ), IsFamily (onShells Γ d (up_charge_length u))
  have hs := IsFamily.sum (s := range (up_knots i)) fun a _ =>
    (hF (up_knot i a)).mul (.const (up_knot_share i a))
  --> hs : IsFamily fun x r => ∑ i_1 ∈ range (up_knots i), ↑(up_knot_share i i_1) * onShells Γ (up_knot i i_1) (up_charge_length u) x r
  have hf : IsFamily fun p r => knotError i (onShells Γ · _ p r) := (hF _).sub hs
  --> hf : IsFamily fun p r => knotError i fun x => onShells Γ x (up_charge_length u) p r
  have flat : IsFamily fun (_ : Space × Space) r =>
      𝕨 ‖r‖ * knotError i (disconnected · (up_charge_length u)) :=
    ⟨(hw.comp Prod.snd).mul (.const _), _, fun _ => ⟨((integralLe_flatTop hα).integrable
      (by fun_prop) fun _ => flatTop_nonneg hα _).ofReal.mul_const _, le_rfl⟩⟩
  --> flat : IsFamily fun x r => ↑(𝕨 ‖r‖) * knotError i fun x => disconnected x (up_charge_length u)
  have joint := (hf.mul hw).add flat
  --> joint : IsFamily fun x r => (↑(𝕨 ‖r‖) * knotError i fun x_1 => onShells Γ x_1 (up_charge_length u) x r) + ↑(𝕨 ‖r‖) * knotError i fun x => disconnected x (up_charge_length u)
  have rest := hf.mul (φ := fun r => (1 - 𝕨 ‖r‖ : ℝ)) (mod_cast (IsBdd.const 1).sub hw)
  -- So we bound that part, the disconnected term and the part outside the window separately.
  --> rest : IsFamily fun x r => ↑(1 - 𝕨 ‖r‖) * knotError i fun x_1 => onShells Γ x_1 (up_charge_length u) x r
  refine (congrArg norm ?_).trans_le
    ((norm_add_le_of_le (norm_sub_le_of_le
          (h.reach_tube (ε := up_knot_gain i * up_knot_under 0) ht u two_pos joint fun n n' ω => ?_)
          (h.reach_tube ht u one_lt_two flat fun _ _ => h.stripL2_disconnected hC hi _))
        (norm_coupling_le_of_balls (bs _) (bs u) rest (h.reach_distant ht u)
          (h.normLe_rest hC hi _ · · 0) (h.normLe_rest hC hi _ · · 1) fun n n' =>
            (h.normLe_whole hΓ hC hi _ n n').of_le (rest.integrable _).1 zero_le_one
              fun r => norm_mul_le_of_le ?_ le_rfl))
      |>.trans_eq (by simp only [up_knot_loss, sum_range_succ, sum_range_zero]; ring))
  · rw [← coupling_sub (bs _) (bs u) joint flat, ← coupling_add (bs _) (bs u) (joint.sub flat) rest]
    --> ⊢ … = coupling (h.charge (up_charges + i)) (h.charge u) fun p r => (((↑(𝕨 ‖r‖) * knotError i fun x => onShells Γ x (up_charge_length u) p r) + ↑(𝕨 ‖r‖) * knotError i fun x => disconnected x (up_charge_length u)) - ↑(𝕨 ‖r‖) * knotError i fun x => disconnected x (up_charge_length u)) + ↑(1 - 𝕨 ‖r‖) * knotError i fun x => onShells Γ x (up_charge_length u) p r
    push_cast [add_sub_cancel_right, ← add_mul, add_sub_cancel, one_mul, knotError]
    --> ⊢ … = coupling (h.charge (up_charges + i)) (h.charge u) fun p r => onShells Γ (up_knot i (up_knots i)) (up_charge_length u) p r - ∑ x ∈ range (up_knots i), ↑(up_knot_share i x) * onShells Γ (up_knot i x) (up_charge_length u) p r
    rw [coupling_sub (bs _) (bs u) (hF _) hs,
      coupling_sum (bs _) (bs u) fun _ => (hF _).mul (.const _), up_knots, sum_range_add,
      ← sum_add_distrib]
    exact congrArg₂ _ (by simp [up_knot, up_knots, energy])
      (sum_congr rfl fun a ha => by simp [up_knot, up_knots, mem_range.1 ha, coupling_mul, E])
  --> n n' ω : Dir
  --> ⊢ StripL2 (up_reach_tube 0) (fun x => up_knot_gain i * up_knot_under 0) fun t r => (↑(𝕨 ‖r + t • ↑ω‖) * knotError i fun x => onShells Γ x (up_charge_length u) (↑n, ↑n') (r + t • ↑ω)) + ↑(𝕨 ‖r + t • ↑ω‖) * knotError i fun x => disconnected x (up_charge_length u)
  · simpa only [knotError, mul_add, sum_add_distrib, add_sub_add_comm] using
      h.stripL2_joint hΓ hC hi _ n n' ω
  --> n n' : Dir;  r : Space  ⊢ ‖↑(1 - 𝕨 ‖r‖)‖ ≤ 1
  · exact (Complex.norm_of_nonneg (sub_nonneg.2 (flatTop_le_one hα _))).trans_le
      (sub_le_self _ (flatTop_nonneg hα _))

end Removal

include hΓ hC

/-- The removal of the inner lengths and of `k` helpers. -/
theorem norm_gathered_sub_le (u : ℕ) {k : ℕ} (hk : k ≤ up_helpers) :
    ‖∑ i ∈ range up_fine_inner, h.energy Γ (up_charges + i) u -
        ∑ a ∈ range (up_posts - k), coupling (h.gather (up_gathered k · a)) (h.charge u)
          (onShells Γ (up_post a) (up_charge_length u))‖ ≤
      ∑ i ∈ range (up_fine_inner + k), up_knot_loss i u := by
  induction k with
  | zero =>
    --> hk : 0 ≤ up_helpers
    --> ⊢ ‖… - ∑ a ∈ range (up_posts - 0), coupling (h.gather fun x => up_gathered 0 x a) (h.charge u) …‖ ≤ ∑ i ∈ range (up_fine_inner + 0), up_knot_loss i u
    simp only [h.coupling_gather hΓ]
    --> ⊢ ‖… - ∑ x ∈ range (up_posts - 0), ∑ x_1 ∈ range up_fine_inner, (↑(up_gathered 0 x_1 x 0) * coupling (h.multiplier.ofLength (midNode up_fine_step x_1)) (h.charge u) (onShells Γ (up_post x) (up_charge_length u)) + ↑(up_gathered 0 x_1 x 1) * coupling (h.multiplier.ofLength (midNode up_fine_step x_1)) (h.charge u) (onShells Γ (-up_post x) (up_charge_length u)))‖ ≤ …
    rw [sum_comm, ← sum_sub_distrib]
    --> ⊢ ‖∑ x ∈ range up_fine_inner, (h.energy Γ (up_charges + x) u - ∑ x_1 ∈ range (up_posts - 0), (↑(up_gathered 0 x x_1 0) * coupling (h.multiplier.ofLength (midNode up_fine_step x)) (h.charge u) (onShells Γ (up_post x_1) (up_charge_length u)) + ↑(up_gathered 0 x x_1 1) * coupling (h.multiplier.ofLength (midNode up_fine_step x)) (h.charge u) (onShells Γ (-up_post x_1) (up_charge_length u))))‖ ≤ …
    refine norm_sum_le_of_le _ fun i hi => ?_
    --> i : ℕ;  hi : i ∈ range up_fine_inner
    --> ⊢ ‖h.energy Γ (up_charges + i) u - ∑ x ∈ range (up_posts - 0), (↑(up_gathered 0 i x 0) * coupling (h.multiplier.ofLength (midNode up_fine_step i)) (h.charge u) (onShells Γ (up_post x) (up_charge_length u)) + ↑(up_gathered 0 i x 1) * coupling (h.multiplier.ofLength (midNode up_fine_step i)) (h.charge u) (onShells Γ (-up_post x) (up_charge_length u)))‖ ≤ up_knot_loss i u
    rw [mem_range] at hi
    --> hi : i < up_fine_inner
    simpa [up_gathered.eq_def 0, up_posts_left, Nat.sub_eq_zero_of_le hi, h.charge_inner hi,
        mul_coupling, mul_assoc] using
      h.norm_removed_sub_le hΓ hC (Nat.lt_add_right _ hi) u
  | succ k ih =>
    --> ih : k ≤ up_helpers → ‖∑ i ∈ range up_fine_inner, h.energy Γ (up_charges + i) u - ∑ a ∈ range (up_posts - k), coupling (h.gather fun x => up_gathered k x a) (h.charge u) (onShells Γ (up_post a) (up_charge_length u))‖ ≤ ∑ i ∈ range (up_fine_inner + k), up_knot_loss i u
    --> hk : k + 1 ≤ up_helpers
    --> ⊢ ‖… - ∑ a ∈ range (up_posts - (k + 1)), coupling (h.gather fun x => up_gathered (k + 1) x a) (h.charge u) …‖ ≤ ∑ i ∈ range (up_fine_inner + (k + 1)), up_knot_loss i u
    have b := h.norm_removed_sub_le hΓ hC (Nat.add_lt_add_left hk _) u
    --> b : have E := fun d => coupling (h.charge (up_charges + (up_fine_inner + k))) (h.charge u) (onShells Γ d (up_charge_length u)); ‖h.energy Γ (up_charges + (up_fine_inner + k)) u - ∑ a ∈ range (up_posts_left (up_fine_inner + k)), (↑(up_knot_share (up_fine_inner + k) a) * E (up_post a) + ↑(up_knot_share (up_fine_inner + k) (up_posts_left (up_fine_inner + k) + a)) * E (-up_post a))‖ ≤ up_knot_loss (up_fine_inner + k) u
    obtain ⟨e, facts⟩ : up_posts - k = up_posts - (k + 1) + 1 ∧
        up_posts_left (up_fine_inner + k) = up_posts - (k + 1) ∧
        min up_helpers (up_posts - (up_posts - (k + 1) + 1)) = k ∧
        ∀ t, ¬up_charges + t < up_shells ∧ up_charges + t ≠ up_shells := by
      simp only [up_posts_left, up_posts, up_charges]; /-> ⊢ up_shells + up_helpers - k = up_shells + up_helpers - (k + 1) + 1 ∧ up_shells + up_helpers - (up_fine_inner + k + 1 - up_fine_inner) = up_shells + up_helpers - (k + 1) ∧ min up_helpers (up_shells + up_helpers - (up_shells + up_helpers - (k + 1) + 1)) = k ∧ ∀ (t : ℕ), ¬up_shells + (1 + up_fine_outer) + t < up_shells ∧ up_shells + (1 + up_fine_outer) + t ≠ up_shells -/ grind
    rw [← add_assoc, sum_range_succ]
    --> ⊢ … ≤ ∑ x ∈ range (up_fine_inner + k), up_knot_loss x u + up_knot_loss (up_fine_inner + k) u
    refine (congrArg norm ?_).trans_le (norm_add_le_of_le (ih (by omega)) b)
    simp only [e, sum_range_succ, energy.eq_1 h Γ (_ + (_ + k)), charge.eq_1 h (_ + _),
      up_charge_length.eq_1 (_ + _), facts, add_lt_add_iff_left, (Nat.le_add_right _ k).not_gt,
      reduceIte, Nat.add_sub_cancel_left, h.coupling_gather hΓ, up_knot_weight,
      up_gathered.eq_def (k + 1)]
    rw [← sub_sub, sub_add_sub_cancel, sub_sub, sub_right_inj]
    simp only [mul_sum, ← sum_add_distrib]
    exact sum_congr rfl fun a _ => sum_congr rfl fun i _ => by simp; /-> a : ℕ;  x✝¹ : a ∈ range (up_posts - (k + 1));  i : ℕ;  x✝ : i ∈ range up_fine_inner  ⊢ (long) -/ ring

/-- Interpolation in the first length. -/
theorem norm_inner_sub_le (u : ℕ) :
    ‖∑ i ∈ range up_fine_inner, h.energy Γ (up_charges + i) u -
        ∑ a ∈ range up_shells, h.energy Γ a u‖ ≤
      ∑ i ∈ range up_removals, up_knot_loss i u := by
  refine le_of_eq_of_le (congrArg (‖_ - ·‖) (sum_congr (by simp [up_posts]) fun a ha => ?_))
    (h.norm_gathered_sub_le hΓ hC u le_rfl)
  --> a : ℕ;  ha : a ∈ range (up_posts - up_helpers)
  --> ⊢ h.energy Γ a u = coupling (h.gather fun x => up_gathered up_helpers x a) (h.charge u) (onShells Γ (up_post a) (up_charge_length u))
  replace ha : a < up_shells := by simpa [up_posts] using ha
  simp +unfoldPartialApp only [energy, charge.eq_1 h a, up_charge_length.eq_1 a, up_post,
    ite_eq_left ha, up_knot_weight,
    show min up_helpers (up_posts - (a + 1)) = up_helpers by unfold up_posts; /-> ⊢ min up_helpers (up_shells + up_helpers - (a + 1)) = up_helpers -/ omega]

/-- **The Coulomb energy is a finite sum over two charges.** -/
theorem norm_energy_sub_le :
    ‖(∫ r, Kick.smear h.multiplier.isSymbol.weight h.multiplier.isSymbol.weight Γ r / ‖r‖) -
      ∑ t ∈ range up_charges, ∑ u ∈ range up_charges, h.energy Γ t u‖ ≤ up_lengths_loss := by
  have e (F : Charge → ℝ → ℂ) (hF : ∀ c ρ d, F (fun n q => c * ρ n q) d = c * F ρ d) :
      h.multiplier.fineSum up_fine_step up_fine_count F =
        ∑ t ∈ range (1 + up_fine_outer + up_fine_inner),
          F (h.charge (up_shells + t)) (up_charge_length (up_shells + t)) := by
    rw [Multiplier.fineSum, lengthSum, up_fine_count, sum_range_add, sum_range_add, sum_range_add,
      ← add_assoc, add_right_comm]
    refine congrArg₂ _
      (congrArg₂ _ (by simp [charge, up_charge_length]) (sum_congr rfl fun i hi => ?_))
      (sum_congr rfl fun i hi => ?_)
    --> i : ℕ;  hi : i ∈ range up_fine_outer
    --> ⊢ ↑(4 * π * up_fine_step * midNode up_fine_step (up_fine_inner + i) ^ 2) * F (h.multiplier.ofLength (midNode up_fine_step (up_fine_inner + i))) (midNode up_fine_step (up_fine_inner + i)) = F (h.charge (up_shells + (1 + i))) (up_charge_length (up_shells + (1 + i)))
    · simp [charge, Nat.lt_add_right, up_charge_length, up_charge_fine, up_charges, mem_range.1 hi,
        hF, Nat.add_sub_add_left, up_fine_weight, up_mid_eq]
    --> i : ℕ;  hi : i ∈ range up_fine_inner
    --> ⊢ ↑(4 * π * up_fine_step * midNode up_fine_step i ^ 2) * F (h.multiplier.ofLength (midNode up_fine_step i)) (midNode up_fine_step i) = F (h.charge (up_shells + (1 + up_fine_outer + i))) (up_charge_length (up_shells + (1 + up_fine_outer + i)))
    · rw [← add_assoc, ← up_charges, (h.charge_inner (mem_range.1 hi)).1,
        (h.charge_inner (mem_range.1 hi)).2, hF]
      --> ⊢ … = ↑(up_fine_weight i) * F (h.multiplier.ofLength (midNode up_fine_step i)) (midNode up_fine_step i)
      rfl
  -- First the midpoint rule in both lengths, and then the interpolation from the solved ones.
  have hs (A B) := connected_comm h.strips B A
  --> hs : ∀ (A B : Dipole), Γ B A = Γ A B
  have b := h.multiplier.norm_energy_sub_le hΓ
    (fun A B => isAnalytic_connected h.strips h.fine.2.1 hC hΓ B (min_le_left ..) A B) h.fine.2.2 hs
    h.cutoff h.fine.1 up_fine_count
  simp only [e (fun ρ d => coupling ρ _ (onShells Γ d _)) fun _ _ _ => mul_coupling _,
    Multiplier.lengthError, ← up_tube_gain_eq] at b
  rw [e _ fun _ _ _ => by simp only [hΓ.coupling_comm, mul_coupling, mul_sum]] at b
  have b' := h.norm_inner_sub_le hΓ hC
  --> b' : ∀ (u : ℕ), ‖∑ i ∈ range up_fine_inner, h.energy Γ (up_charges + i) u - ∑ a ∈ range up_shells, h.energy Γ a u‖ ≤ ∑ i ∈ range up_removals, up_knot_loss i u
  refine (congrArg norm ?_).trans_le (norm_add_le_of_le b
    (norm_add_le_of_le (norm_sum_le_of_le _ fun _ _ => b' _) (norm_sum_le_of_le _ fun _ _ => b' _)))
  have d (u) : ∑ i ∈ range up_fine_inner, h.energy Γ (up_charges + i) u -
        ∑ a ∈ range up_shells, h.energy Γ a u =
      ∑ t ∈ range (1 + up_fine_outer + up_fine_inner), h.energy Γ (up_shells + t) u -
        ∑ t ∈ range up_charges, h.energy Γ u t := by
    simp only [up_charges, sum_range_add _ (1 + _), sum_range_add _ up_shells, add_assoc up_shells,
      h.energy_comm hΓ hs u]
    --> ⊢ ∑ x ∈ range up_fine_inner, h.energy Γ (up_shells + (1 + up_fine_outer + x)) u - … = ∑ t ∈ range (1 + up_fine_outer), h.energy Γ (up_shells + t) u + ∑ x ∈ range up_fine_inner, h.energy Γ (up_shells + (1 + up_fine_outer + x)) u - (∑ a ∈ range up_shells, h.energy Γ a u + ∑ t ∈ range (1 + up_fine_outer), h.energy Γ (up_shells + t) u)
    ring
  simp only [d, sum_sub_distrib, ← energy.eq_1,
    sum_comm (s := range up_charges) (t := range (_ + _))]
  ring

end ChargeChecks

end Jellium.TwoSided

end Jellium.Upper.TwoSided.Knots

section Jellium.Upper.TwoSided.Spreading

/-!
# A hole spreads over a sphere

A hole can't be thinner than a Fermi wavelength. So on a sphere of radius `d` its root mean square
is at most `1.77 / d` times its norm. If one end of a long dipole is held fixed, the other therefore
sees little of any given hole, on average.

That is `normLe_sphere`. We use it in the norm `RmsLe`, whose rules `Long.lean` applies to the
residual.
-/

open MeasureTheory Real Jellium.Kick Jellium.Math Jellium.Growth Jellium.Dipoles
open scoped Shortcuts ComplexConjugate ComplexInnerProductSpace

namespace Jellium.TwoSided

variable {kF : Fermi} {a b d δ : ℝ} {x y : Space} {h h' : Orbital}

/-- The Fermi ball is below a Gaussian. The constant is `(9 π e / 8) ^ (1 / 4)`. -/
theorem norm_fermiWave_le (k : Space) :
    ‖fermiWave kF 0 k‖ ≤ 2 * 1.77 ^ 2 * ν / gaussianMass (1 / 2) * gaussian (1 / 2) k := by
  have : ((2 * π) ^ 3)⁻¹ * exp (1 / 2) ≤ 2 * 1.77 ^ 2 * ν / gaussianMass (1 / 2) := by
    rw [gaussianMass, ν_eq, exp_half]
    --> ⊢ ((2 * π) ^ 3)⁻¹ * √(rexp 1) ≤ 2 * 1.77 ^ 2 * (1 / (6 * π ^ 2)) / √(π / (1 / 2)) ^ 3
    refine le_of_sq_le_sq ?_ (by positivity)
    --> ⊢ (((2 * π) ^ 3)⁻¹ * √(rexp 1)) ^ 2 ≤ (2 * 1.77 ^ 2 * (1 / (6 * π ^ 2)) / √(π / (1 / 2)) ^ 3) ^ 2
    rw [mul_pow, div_pow, pow_right_comm (√_), sq_sqrt (exp_nonneg 1), sq_sqrt (by positivity)]
    --> ⊢ ((2 * π) ^ 3)⁻¹ ^ 2 * rexp 1 ≤ (2 * 1.77 ^ 2 * (1 / (6 * π ^ 2))) ^ 2 / (π / (1 / 2)) ^ 3
    field_simp
    --> ⊢ π * rexp 1 * 6 ^ 2 ≤ 2 ^ 5 * 1.77 ^ 4
    linear_combination 36 * (exp 1 * pi_lt_d2.le + 3.15 * exp_one_lt_d9.le)
  refine le_trans ?_ (mul_le_mul_of_nonneg_right this (gaussian_pos ..).le)
  --> ⊢ ‖fermiWave (↑kF) 0 k‖ ≤ ((2 * π) ^ 3)⁻¹ * rexp (1 / 2) * gaussian (1 / 2) k
  rw [fermiWave, Set.indicator, gaussian, mul_assoc, ← exp_add]
  --> ⊢ ‖if k ∈ Metric.ball 0 ↑kF then ((2 * π) ^ 3)⁻¹ • fourierWave k (-0) else 0‖ ≤ ((2 * π) ^ 3)⁻¹ * rexp (1 / 2 + -(1 / 2) * ‖k‖ ^ 2)
  split_ifs with hk
  --> hk : k ∈ Metric.ball 0 ↑kF
  --> ⊢ ‖((2 * π) ^ 3)⁻¹ • fourierWave k (-0)‖ ≤ ((2 * π) ^ 3)⁻¹ * rexp (1 / 2 + -(1 / 2) * ‖k‖ ^ 2)
  · rw [norm_smul, norm_fourierWave, norm_of_nonneg (by positivity)]
    --> ⊢ ((2 * π) ^ 3)⁻¹ * 1 ≤ ((2 * π) ^ 3)⁻¹ * rexp (1 / 2 + -(1 / 2) * ‖k‖ ^ 2)
    exact mul_le_mul_of_nonneg_left
      (one_le_exp (by nlinarith only [norm_nonneg k, mem_ball_zero_iff.1 hk, kF.le_one]))
      (by positivity)
  --> hk : k ∉ Metric.ball 0 ↑kF  ⊢ ‖0‖ ≤ ((2 * π) ^ 3)⁻¹ * rexp (1 / 2 + -(1 / 2) * ‖k‖ ^ 2)
  · rw [norm_zero]; /-> ⊢ 0 ≤ ((2 * π) ^ 3)⁻¹ * rexp (1 / 2 + -(1 / 2) * ‖k‖ ^ 2) -/ positivity

section Mean

variable {f : Dir → ℂ} {q : Dir → Space} (hf : Continuous f) (hq : Continuous q)
include hf hq

/-- A quadratic form, in Fourier space. -/
theorem integral_gram {F : Space → ℂ} (hF : Integrable F) :
    let P (k : Space) := ‖∫ n, f n * fourierWave k (-q n) ∂𝕊‖ ^ 2
    Integrable (fun k => P k * F k) ∧
    ∫ k, P k * F k = ∫ p, conj (f p.1) * f p.2 * hat F (q p.1 - q p.2) ∂𝕊² := by
  intro P
  --> P : Space → ℝ
  --> ⊢ Integrable (fun k => ↑(P k) * F k) volume ∧ ∫ (k : Space), ↑(P k) * F k = ∫ (p : Dir × Dir), (starRingEnd ℂ) (f p.1) * f p.2 * hat F (q p.1 - q p.2) ∂𝕊.prod 𝕊
  have square (k) : ∫ p, conj (f p.1) * f p.2 * fourierWave (q p.1 - q p.2) k ∂𝕊² = P k := by
    rw [Complex.ofReal_pow, ← Complex.conj_mul', ← integral_conj, ← integral_prod_mul]
    --> ⊢ … = ∫ (z : Dir × Dir), (starRingEnd ℂ) (f z.1 * fourierWave k (-q z.1)) * (f z.2 * fourierWave k (-q z.2)) ∂𝕊.prod 𝕊
    simp only [map_mul, conj_fourierWave, neg_neg, fourierWave_comm _ k, sub_eq_add_neg,
      fourierWave_add, mul_mul_mul_comm]
  simpa only [square] using integral_mean_fourierWave_mul
    (integrable_of_continuous (μ := 𝕊²) fun p : Dir × Dir => conj (f p.1) * f p.2)
    (hq.fst'.fun_sub hq.snd').measurable hF

/-- As a quadratic form, the overlap of two free holes is below a Gaussian. -/
theorem norm_mean_freeHole_sq_le :
    ‖∫ n, f n • freeHole kF (q n) ∂𝕊‖ ^ 2 ≤
      2 * 1.77 ^ 2 * ∫ p, ‖f p.1‖ * ‖f p.2‖ * gaussian (4 * (1 / 2))⁻¹ (q p.1 - q p.2) ∂𝕊² := by
  obtain ⟨-, sea⟩ := integral_gram hf hq (integrable_fermiWave kF 0)
  --> sea : ∫ (k : Space), ↑((fun k => ‖∫ (n : Dir), f n * fourierWave k (-q n) ∂𝕊‖ ^ 2) k) * fermiWave (↑kF) 0 k = ∫ (p : Dir × Dir), (starRingEnd ℂ) (f p.1) * f p.2 * hat (fermiWave (↑kF) 0) (q p.1 - q p.2) ∂𝕊.prod 𝕊
  obtain ⟨hi, gauss⟩ := integral_gram hf hq (isSchwartz_gaussian one_half_pos).integrable
  --> hi : Integrable (fun k => ↑((fun k => ‖∫ (n : Dir), f n * fourierWave k (-q n) ∂𝕊‖ ^ 2) k) * ↑(gaussian (1 / 2) k)) volume
  --> gauss : ∫ (k : Space), ↑((fun k => ‖∫ (n : Dir), f n * fourierWave k (-q n) ∂𝕊‖ ^ 2) k) * ↑(gaussian (1 / 2) k) = ∫ (p : Dir × Dir), (starRingEnd ℂ) (f p.1) * f p.2 * hat (fun x => ↑(gaussian (1 / 2) x)) (q p.1 - q p.2) ∂𝕊.prod 𝕊
  simp only [hat_fermiWave, sub_zero, hat_gaussian one_half_pos, ← Complex.ofReal_mul,
    integral_complex_ofReal] at sea hi gauss
  --> sea : ∫ (k : Space), ↑(… ^ 2) * fermiWave (↑kF) 0 k = ∫ (p : Dir × Dir), (starRingEnd ℂ) (f p.1) * f p.2 * ↑(fermiKernel (↑kF) (q p.1 - q p.2)) ∂𝕊.prod 𝕊
  --> hi : Integrable (fun k => ↑(‖∫ (n : Dir), f n * fourierWave k (-q n) ∂𝕊‖ ^ 2 * gaussian (1 / 2) k)) volume
  --> gauss : ↑(∫ (x : Space), ‖∫ (n : Dir), f n * fourierWave x (-q n) ∂𝕊‖ ^ 2 * gaussian (1 / 2) x) = ∫ (p : Dir × Dir), (starRingEnd ℂ) (f p.1) * f p.2 * ↑(gaussianMass (1 / 2) * gaussian (4 * (1 / 2))⁻¹ (q p.1 - q p.2)) ∂𝕊.prod 𝕊
  have i := integrable_of_continuous (μ := 𝕊) fun n => f n • freeHole kF (q n)
  --> i : Integrable (fun n => f n • freeHole (↑kF) (q n)) 𝕊
  have inner : ∫ p, ⟪_, _⟫ ∂𝕊² = ⟪_, _⟫ :=
    integral_prod_bilin (isBoundedBilinearMap_inner (𝕜 := ℂ)).toContinuousLinearMap i i
  --> inner : ∫ (p : Dir × Dir), ⟪(f p.1 • freeHole (↑kF) (q p.1), f p.2 • freeHole (↑kF) (q p.2)).1, (f p.1 • freeHole (↑kF) (q p.1), f p.2 • freeHole (↑kF) (q p.2)).2⟫ ∂𝕊.prod 𝕊 = ⟪(∫ (x : Dir), f x • freeHole (↑kF) (q x) ∂𝕊, ∫ (y : Dir), f y • freeHole (↑kF) (q y) ∂𝕊).1, (∫ (x : Dir), f x • freeHole (↑kF) (q x) ∂𝕊, ∫ (y : Dir), f y • freeHole (↑kF) (q y) ∂𝕊).2⟫
  simp only [inner_smul_left, inner_smul_right, inner_freeHole_freeHole, ← mul_div_assoc,
    integral_div, ← mul_assoc, mul_comm (f _) (conj _), ← sea] at inner
  --> inner : (∫ (k : Space), ↑(‖∫ (n : Dir), f n * fourierWave k (-q n) ∂𝕊‖ ^ 2) * fermiWave (↑kF) 0 k) / ↑ν = ⟪…, …⟫
  have mass : 0 < gaussianMass (1 / 2) := by unfold gaussianMass; /-> ⊢ 0 < √(π / (1 / 2)) ^ 3 -/ positivity
  have := ν_pos
  --> this : 0 < ν
  rw [← inner_self_eq_norm_sq (𝕜 := ℂ), ← inner, RCLike.re_to_complex, Complex.div_ofReal_re,
    div_le_iff₀ this]
  --> ⊢ (∫ (k : Space), ↑(‖∫ (n : Dir), f n * fourierWave k (-q n) ∂𝕊‖ ^ 2) * fermiWave (↑kF) 0 k).re ≤ (2 * 1.77 ^ 2 * …) * ν
  refine (Complex.re_le_norm _).trans
    ((norm_integral_le_of_norm_le (hi.re.const_mul _) (.of_forall fun k =>
      (norm_mul_le_of_le (Complex.norm_of_nonneg (sq_nonneg _)).le
        (norm_fermiWave_le (kF := kF) k)).trans_eq (mul_left_comm ..))).trans ?_)
  --> ⊢ ∫ (x : Space), 2 * 1.77 ^ 2 * ν / gaussianMass (1 / 2) * RCLike.re ↑(‖∫ (n : Dir), f n * fourierWave x (-q n) ∂𝕊‖ ^ 2 * gaussian (1 / 2) x) ≤ …
  have le := (congrArg Complex.re gauss).trans_le
    ((Complex.re_le_norm _).trans (norm_integral_le_integral_norm _))
  --> le : (↑(∫ (x : Space), ‖∫ (n : Dir), f n * fourierWave x (-q n) ∂𝕊‖ ^ 2 * gaussian (1 / 2) x)).re ≤ ∫ (a : Dir × Dir), ‖(starRingEnd ℂ) (f a.1) * f a.2 * ↑(gaussianMass (1 / 2) * gaussian (4 * (1 / 2))⁻¹ (q a.1 - q a.2))‖ ∂𝕊.prod 𝕊
  simp only [RCLike.re_to_complex, Complex.ofReal_re, norm_mul, Complex.norm_conj,
    Complex.norm_of_nonneg (mul_pos mass (gaussian_pos ..)).le, mul_left_comm _ (gaussianMass _),
    integral_const_mul] at le ⊢
  --> le : ∫ (x : Space), … ≤ gaussianMass (1 / 2) * ∫ (a : Dir × Dir), ‖f a.1‖ * ‖f a.2‖ * … ∂𝕊.prod 𝕊
  --> ⊢ … * ∫ (a : Space), ‖∫ (n : Dir), f n * fourierWave a (-q n) ∂𝕊‖ ^ 2 * gaussian (1 / 2) a ≤ …
  exact (mul_le_mul_of_nonneg_left le (by positivity)).trans_eq
    (by rw [← mul_assoc, div_mul_cancel₀ _ mass.ne', mul_right_comm])

end Mean

/-- The largest root mean square of a hole of norm 1, on a sphere of radius `d`. -/
noncomputable def sphereShare (d : ℝ) : ℝ := 1.77 / max 1.77 d

theorem sphereShare_nonneg : 0 ≤ sphereShare d := by unfold sphereShare; /-> ⊢ 0 ≤ 1.77 / max 1.77 d -/ positivity

/-- **A hole spreads over a sphere**, by Schur's test. -/
theorem normLe_sphere (d : ℝ) (y : Space) (h : Orbital) :
    NormLe 𝕊 (fun n => ⟪freeHole kF (y + d • n), h⟫) (sphereShare d * ‖h‖) := by
  have c : Continuous fun n : Dir => ⟪freeHole kF (y + d • n), h⟫ := by fun_prop
  obtain le | le := le_total d 1.77
  --> le : d ≤ 1.77
  · rw [sphereShare, max_eq_left le, div_self (by norm_num), one_mul]
    --> ⊢ NormLe 𝕊 (fun n => ⟪freeHole (↑kF) (y + d • ↑n), h⟫) ‖h‖
    exact .of_bound c.aestronglyMeasurable (.of_forall fun _ => norm_inner_freeHole_le le_rfl _)
  --> le : 1.77 ≤ d
  have hd : 0 < d := by linarith
  rw [sphereShare, max_eq_right le]
  --> ⊢ NormLe 𝕊 (fun n => ⟪freeHole (↑kF) (y + d • ↑n), h⟫) (1.77 / d * ‖h‖)
  refine .of_dual (c.memLp_of_hasCompactSupport (.of_compactSpace _)) (by positivity) fun b hb => ?_
  --> b : ℝ;  hb : NormLe 𝕊 (fun n => ⟪freeHole (↑kF) (y + d • ↑n), h⟫) b
  --> ⊢ ‖∫ (x : Dir), (starRingEnd ℂ) ⟪freeHole (↑kF) (y + d • ↑x), h⟫ * ⟪freeHole (↑kF) (y + d • ↑x), h⟫ ∂𝕊‖ ≤ b * (1.77 / d * ‖h‖)
  have schur := integral_kernel_le (μ := 𝕊) (B := 1 / 2 / (d * d))
    (k := fun n n' => gaussian (4 * (1 / 2))⁻¹ (d • n.1 - d • n'.1)) (by fun_prop)
    (fun n _ => ⟨(gaussian_pos ..).le, by simp only [gaussian, norm_sub_rev (d • n.1)]⟩) (fun n =>
      (le_div_iff₀' (mul_pos hd hd)).2 ((mean_gaussian_le n one_half_pos hd hd).trans (by simp))) c
  --> schur : ∫ (p : Dir × Dir), ‖⟪freeHole (↑kF) (y + d • ↑p.1), h⟫‖ * ‖⟪freeHole (↑kF) (y + d • ↑p.2), h⟫‖ * gaussian (4 * (1 / 2))⁻¹ (d • ↑p.1 - d • ↑p.2) ∂𝕊.prod 𝕊 ≤ (∫ (x : Dir), ‖⟪freeHole (↑kF) (y + d • ↑x), h⟫‖ ^ 2 ∂𝕊) * (1 / 2 / (d * d))
  have key := norm_mean_freeHole_sq_le (kF := kF) (q := fun n => y + d • n) c (by fun_prop)
  --> key : ‖∫ (n : Dir), ⟪freeHole (↑kF) (y + d • ↑n), h⟫ • freeHole (↑kF) (y + d • ↑n) ∂𝕊‖ ^ 2 ≤ 2 * 1.77 ^ 2 * ∫ (p : Dir × Dir), ‖⟪freeHole (↑kF) (y + d • ↑p.1), h⟫‖ * ‖⟪freeHole (↑kF) (y + d • ↑p.2), h⟫‖ * gaussian (4 * (1 / 2))⁻¹ (y + d • ↑p.1 - (y + d • ↑p.2)) ∂𝕊.prod 𝕊
  simp only [add_sub_add_left_eq_sub, inner_conj_symm, mul_comm ⟪h, _⟫, ← inner_smul_right] at key ⊢
  --> key : … ≤ 2 * 1.77 ^ 2 * ∫ (p : Dir × Dir), … * gaussian (4 * (1 / 2))⁻¹ (d • ↑p.1 - d • ↑p.2) ∂𝕊.prod 𝕊
  --> ⊢ ‖∫ (x : Dir), ⟪h, ⟪freeHole (↑kF) (y + d • ↑x), h⟫ • freeHole (↑kF) (y + d • ↑x)⟫ ∂𝕊‖ ≤ b * (1.77 / d * ‖h‖)
  rw [integral_inner (integrable_of_continuous _), ← mul_assoc, mul_comm]
  --> ⊢ ‖⟪h, ∫ (x : Dir), ⟪freeHole (↑kF) (y + d • ↑x), h⟫ • freeHole (↑kF) (y + d • ↑x) ∂𝕊⟫‖ ≤ ‖h‖ * (b * (1.77 / d))
  refine (norm_inner_le_norm ..).trans (mul_le_mul_of_nonneg_left
    (le_of_sq_le_sq (key.trans ?_) (mul_nonneg hb.nonneg (by positivity))) (norm_nonneg h))
  --> ⊢ 2 * 1.77 ^ 2 * ∫ (p : Dir × Dir), ‖⟪freeHole (↑kF) (y + d • ↑p.1), h⟫‖ * ‖⟪freeHole (↑kF) (y + d • ↑p.2), h⟫‖ * gaussian (4 * (1 / 2))⁻¹ (d • ↑p.1 - d • ↑p.2) ∂𝕊.prod 𝕊 ≤ (b * (1.77 / d)) ^ 2
  linear_combination 2 * 1.77 ^ 2 * schur + (1.77 / d) ^ 2 * hb.integral_le

theorem inner_freeHole_transport (m : RigidMotion) :
    ⟪freeHole kF x, transport m h⟫ = ⟪freeHole kF (m.symm x), h⟫ := by
  rw [← inner_transport _ h m, transport_freeHole, m.apply_symm_apply]

/-- The free holes resolve the Hilbert-Schmidt norm. -/
theorem outerNormLe_apply_freeHole {Z : Orbital →L[ℂ] Orbital} (hZ : HSLe Z a) :
    OuterNormLe volume (‖Z <| freeHole kF ·‖) (Numerics.up_free_norm * a) := by
  have rows := hasRows_sandwich (memLp_top_const 1) kF (star Z)
  --> rows : HasRows ((mulOp fun x => 1) * fermiProj ↑kF * star Z) fun t => (starRingEnd ℂ) 1 • (star (star Z)) (fermiVec (↑kF) t)
  simp only [mulOp_const, one_smul, one_mul, map_one, star_star] at rows
  --> rows : HasRows (fermiProj ↑kF * star Z) fun t => Z (fermiVec (↑kF) t)
  have le := hZ.star.contract_left (norm_fermiProj_le (kF := kF))
  --> le : HSLe (fermiProj ↑kF * star Z) a
  obtain ⟨hi, e⟩ := rows.integral_norm_sq le.1
  --> hi : Integrable (fun x => ‖Z (fermiVec (↑kF) x)‖ ^ 2) volume
  --> e : ∫ (t : Space), ‖Z (fermiVec (↑kF) t)‖ ^ 2 = hsNorm (fermiProj ↑kF * star Z) ^ 2
  simpa only [freeHole, Z.map_smul, norm_smul, ← norm_inv_sqrt_ν, sqrt_sq hZ.nonneg] using
    (OuterNormLe.of_sq_le hi (fun _ => le_rfl) (e.trans_le le.sq_le)).const_mul
      (norm_nonneg (√ν : ℂ)⁻¹)

theorem outerNormLe_felt {v : Space → ℂ} (hv : IsKick v)
    (ha : OuterNormLe volume (‖v · - 1‖) a) (hh : ‖h‖ ≤ δ) (n : Space) :
    OuterNormLe volume (fun r => felt kF v (transport (pose (n, r)) h)) (a * δ) := by
  simpa only [felt_eq hv, inner_freeHole_transport, pose_symm_apply, sub_zero, mul_comm a] using
    outerNormLe_sqrt_seen (kF := kF) ((norm_transport h (pose (n, 0))).trans_le hh) hv ha

/-- The `L²` norm of `F` over all positions has a root mean square over all axes of at most `a`. -/
def RmsLe (F : RigidMotion → ℝ) (a : ℝ) : Prop :=
  ∃ ε : Dir → ℝ, NormLe 𝕊 (ε ·) a ∧ ∀ n : Dir, OuterNormLe volume (fun r => F (pose (n, r))) (ε n)

namespace RmsLe

variable {F G : RigidMotion → ℝ}

theorem of_le : RmsLe F a → (∀ m, G m ≤ F m) → RmsLe G a :=
  fun ⟨ε, hε, h⟩ le => ⟨ε, hε, fun n => (h n).of_le fun _ => le _⟩

theorem mono : RmsLe F a → a ≤ b → RmsLe F b := fun ⟨ε, hε, h⟩ le => ⟨ε, hε.mono le, h⟩

theorem add : RmsLe F a → RmsLe G b → RmsLe (fun m => F m + G m) (a + b) :=
  fun ⟨_, hε, h⟩ ⟨_, hε', h'⟩ =>
    ⟨_, (hε.add hε').congr fun _ => (Complex.ofReal_add ..).symm, fun n => (h n).add (h' n)⟩

theorem const_mul (h : RmsLe F a) (hb : 0 ≤ b := by positivity) : RmsLe (b * F ·) (b * a) :=
  let ⟨_, hε, h⟩ := h
  ⟨_, (hε.const_mul (Complex.norm_of_nonneg hb).le).congr fun _ => (Complex.ofReal_mul ..).symm,
    fun n => (h n).const_mul hb⟩

/-- It doesn't matter which of two objects moves. -/
theorem symm : RmsLe F a → RmsLe (F ·.symm) a := fun ⟨ε, hε, h⟩ =>
  ⟨ε, hε, fun n =>
    ((h n).comp ((axisFrame n).measurePreserving.comp (Measure.measurePreserving_neg _))).of_le
      fun r => (congrArg F (AffineIsometryEquiv.ext fun z => by
        --> ⊢ (AffineIsometryEquiv.symm (pose (↑n, r))) z = (pose (↑n, (⇑(axisFrame ↑n) ∘ Neg.neg) r)) z
        simp [pose_symm_apply, pose_apply, sub_eq_neg_add])).le⟩

theorem of_forall (h : ∀ n : Dir, OuterNormLe volume (fun r => F (pose (n, r))) a) : RmsLe F a :=
  ⟨_, .of_bound aestronglyMeasurable_const
    (.of_forall fun n => (Complex.norm_of_nonneg (h n).1).le), h⟩

theorem point {f : Space → ℝ} (h : OuterNormLe volume f a) (y : Space) :
    RmsLe (fun m => f (m y)) a :=
  of_forall fun n => h.comp (measurePreserving_add_right _ (axisFrame n y))

theorem hole (hh : ‖h‖ ≤ a) (y : Space) :
    RmsLe (fun m => ‖⟪freeHole kF (m y), h⟫‖) (Numerics.up_free_norm * a) :=
  point (.of_normLe (normLe_inner_freeHole hh)) y

/-- **A hole that goes from one end of a dipole to the other.** -/
theorem ends {Φ : Space → Orbital} (hΦ : Continuous Φ) (h : OuterNormLe volume (‖Φ ·‖) a) (d : ℝ) :
    RmsLe (fun m => ‖⟪freeHole kF (m (upright d).1), Φ (m (upright d).2)⟫‖)
      (sphereShare d * a) := by
  have hi : Integrable (‖Φ ·‖ ^ 2) := by
    simpa using (OuterNormLe.normLe (F := (‖Φ ·‖)) (by simpa using h) (by fun_prop)).integrable_sq
  let F (p : Space × Dir) := ‖⟪freeHole kF (p.1 + d • p.2), Φ p.1⟫‖ ^ 2
  have hF : Continuous F := by fun_prop
  have le (p) : ‖F p‖ ≤ ‖Φ p.1‖ ^ 2 :=
    (abs_sq _).trans_le (pow_le_pow_left₀ (norm_nonneg _) (norm_inner_freeHole_le le_rfl _) 2)
  have i := (hi.comp_fst 𝕊).mono' hF.aestronglyMeasurable (.of_forall le)
  --> i : Integrable F (volume.prod 𝕊)
  refine ⟨fun n => √(∫ z, F (z, n)),
    (NormLe.of_sq_le ((Complex.continuous_ofReal.comp' continuous_sqrt).comp_aestronglyMeasurable
        i.integral_prod_right.1)
      i.integral_prod_right (.of_forall fun n => ?_) ?_).mono
      (sqrt_sq (mul_nonneg sphereShare_nonneg h.1)).le, fun n => ?_⟩
  --> n : Dir  ⊢ ‖↑√(∫ (x : Space), F (x, n))‖ ^ 2 ≤ ∫ (x : Space), F (x, n)
  · rw [Complex.norm_real, norm_eq_abs, sq_abs, sq_sqrt (by positivity)]
  --> ⊢ ∫ (x : Dir), ∫ (x_1 : Space), F (x_1, x) ∂𝕊 ≤ (sphereShare d * a) ^ 2
  · rw [← integral_prod_symm F i, integral_prod F i, mul_pow]
    --> ⊢ ∫ (x : Space), ∫ (y : Dir), F (x, y) ∂𝕊 ≤ sphereShare d ^ 2 * a ^ 2
    grw [← h.integral_sq_le fun _ => norm_nonneg _, ← integral_const_mul]
    --> ⊢ ∫ (x : Space), ∫ (y : Dir), F (x, y) ∂𝕊 ≤ ∫ (a : Space), sphereShare d ^ 2 * ‖Φ a‖ ^ 2
    exact integral_mono i.integral_prod_left (hi.const_mul _) fun z =>
      (normLe_sphere d z (Φ z)).integral_le.trans_eq (mul_pow ..)
  --> n : Dir  ⊢ OuterNormLe volume (fun r => … (pose (↑n, r))) ((fun n => √(∫ (z : Space), F (z, n))) n)
  have key := (OuterNormLe.of_sq_le
    (hi.mono' (hF.comp (.prodMk_left n)).aestronglyMeasurable (.of_forall fun z => le (z, n)))
    (fun _ => le_rfl) le_rfl).comp
    (measurePreserving_add_right _ (centred (d • n)).2)
  --> key : OuterNormLe volume (fun r => ‖⟪freeHole (↑kF) (((fun x => (x, n)) (r + (centred (d • ↑n)).2)).1 + d • ↑((fun x => (x, n)) (r + (centred (d • ↑n)).2)).2), Φ ((fun x => (x, n)) (r + (centred (d • ↑n)).2)).1⟫‖) √(∫ (r : Space), (F ∘ fun x => (x, n)) r ∂volume)
  refine key.of_le fun r => le_of_eq ?_
  --> r : Space
  --> ⊢ … = ‖⟪freeHole (↑kF) (((fun x => (x, n)) (r + (centred (d • ↑n)).2)).1 + d • ↑((fun x => (x, n)) (r + (centred (d • ↑n)).2)).2), Φ ((fun x => (x, n)) (r + (centred (d • ↑n)).2)).1⟫‖
  obtain ⟨e, e'⟩ := Prod.mk.inj (axisFrame_up n ▸ dipole_pose (n, r) d)
  --> e : (pose (↑n, r)) (upright d).1 = ((↑n, r).2, (↑n, r).2).1 + (centred (d • ↑n)).1
  --> e' : (pose (↑n, r)) (upright d).2 = ((↑n, r).2, (↑n, r).2).2 + (centred (d • ↑n)).2
  simp only [e, e', centred]
  --> ⊢ ‖⟪freeHole (↑kF) (r + 2⁻¹ • d • ↑n), Φ (r + -(2⁻¹ • d • ↑n))⟫‖ = ‖⟪freeHole (↑kF) (r + -(2⁻¹ • d • ↑n) + d • ↑n), Φ (r + -(2⁻¹ • d • ↑n))⟫‖
  congr 3; /-> ⊢ r + 2⁻¹ • d • ↑n = r + -(2⁻¹ • d • ↑n) + d • ↑n -/ module

/-- The product of two holes at the two ends. -/
theorem holes (ha : ‖h‖ ≤ a) (hb : ‖h'‖ ≤ b) (d : ℝ) :
    RmsLe (fun m => ‖⟪freeHole kF (m (upright d).1), h⟫‖ * ‖⟪freeHole kF (m (upright d).2), h'⟫‖)
      (sphereShare d * (a * (Numerics.up_free_norm * b))) :=
  (ends (Φ := (⟪freeHole kF ·, h'⟫ • h)) (by fun_prop)
    (((OuterNormLe.of_normLe (normLe_inner_freeHole hb)).const_mul ((norm_nonneg _).trans ha)).of_le
      fun _ => by grw [norm_smul, ha, mul_comm]) d).of_le
    fun m => by rw [inner_smul_right, norm_mul, mul_comm]

/-- For an invariant correlation, the second dipole needn't be upright. -/
theorem norm_coupling_le {Γ : Dipole → Dipole → ℂ} {ρ ρ' : Charge} {e : ℝ}
    (h : RmsLe (fun m => ‖Γ (dipole m d) (upright e)‖) a) (hρ : RmsReach ρ ρ' b)
    (hΓ : IsCorrelation Γ) (eq : ∀ (g : RigidMotion) A B, Γ (g A.1, g A.2) (g B.1, g B.2) = Γ A B) :
    ‖coupling ρ ρ' (onShells Γ d e)‖ ≤ b * a := by
  obtain ⟨ε, hε, h⟩ := h
  --> ε : Dir → ℝ;  hε : NormLe 𝕊 (fun x => ↑(ε x)) a
  --> h : ∀ (n : Dir), OuterNormLe volume (fun r => (fun m => ‖Γ (dipole m d) (upright e)‖) (pose (↑n, r))) (ε n)
  let T (p : Dir × Dir) : Dir := ⟨axisFrame p.2 p.1, by simp⟩
  have hT : Measurable T := (measurable_axisFrame (X := Dir × Dir) (·.2) (·.1)).subtype_mk
  refine hρ (hΓ.shells d e)
    (fun n n' => ((((h (T (n, n'))).comp (axisFrame n').measurePreserving).of_le fun r => ?_).normLe
      ((hΓ.shells d e).integrable _).1).casesOn .mk)
    (hε.comp (measurePreserving_of_integral hT fun f hf => ?_))
  --> n n' : Dir;  r : Space
  --> ⊢ ‖onShells Γ d e (↑n, ↑n') r‖ ≤ (fun m => ‖Γ (dipole m d) (upright e)‖) (pose (↑(T (n, n')), (axisFrame ↑n') r))
  · dsimp only
    --> ⊢ ‖onShells Γ d e (↑n, ↑n') r‖ ≤ ‖Γ (dipole (pose (↑(T (n, n')), (axisFrame ↑n') r)) d) (upright e)‖
    rw [← eq (pose (n', 0)), ← dipole, dipole_pose, dipole_pose, axisFrame_up, axisFrame_up (T _)]
    --> ⊢ ‖onShells Γ d e (↑n, ↑n') r‖ ≤ ‖Γ ((pose (↑n', 0)) (((↑(T (n, n')), (axisFrame ↑n') r).2, (↑(T (n, n')), (axisFrame ↑n') r).2) + centred (d • ↑(T (n, n')))).1, (pose (↑n', 0)) (((↑(T (n, n')), (axisFrame ↑n') r).2, (↑(T (n, n')), (axisFrame ↑n') r).2) + centred (d • ↑(T (n, n')))).2) (((↑n', 0).2, (↑n', 0).2) + centred (e • ↑n'))‖
    simp [onShells, T, pose_apply, centred, axisFrame_axisFrame]
  --> f : Dir → ℂ;  hf : Continuous f  ⊢ ∫ (x : Dir × Dir), f (T x) ∂𝕊.prod 𝕊 = ∫ (z : Dir), f z ∂𝕊
  rw [integral_prod_symm _ (integrable_of_isBdd ((isBdd_of_continuous f).comp T))]
  --> ⊢ ∫ (y : Dir), ∫ (x : Dir), f (T (x, y)) ∂𝕊 ∂𝕊 = ∫ (z : Dir), f z ∂𝕊
  obtain ⟨f, rfl⟩ := Subtype.val_injective.surjective_comp_right f
  --> f : Space → ℂ;  hf : Continuous ((fun g => g ∘ Subtype.val) f)
  --> ⊢ ∫ (y : Dir), ∫ (x : Dir), (fun g => g ∘ Subtype.val) f (T (x, y)) ∂𝕊 ∂𝕊 = ∫ (z : Dir), (fun g => g ∘ Subtype.val) f z ∂𝕊
  simp [T, integral_dir_comp]

end RmsLe

end Jellium.TwoSided

end Jellium.Upper.TwoSided.Spreading

section Jellium.Upper.TwoSided.Long

/-!
# The residual of a long dipole is small

Each of its terms has a hole that goes from one end of the long dipole to the other, either directly
or by way of the second dipole. This lets us leave out the pairs whose charges are light.

`Lone.py` computes the bound, and the result is `rms_residual`.
-/

open MeasureTheory Finset Real Numerics Jellium.Kick Jellium.Math Jellium.Growth Jellium.Dipoles
open scoped Shortcuts ComplexInnerProductSpace

namespace Jellium.TwoSided

/-- The entries of `T⁻¹` in the sea of `A`, which has the spin of dipole number `a`, when `B` kicks
it too. -/
noncomputable def jointGreen (a s : ℕ) (A B : Dipole) : Space → Space → ℂ :=
  green (seasOf a 0) fun z => dipoleKick (seriesFun 0) A z * dipoleKick (seriesFun s) B z

/-- The assertion of `Lone.py`. -/
abbrev HasLayer (a : ℕ) : Prop :=
  up_length_layer a * up_taper_step ≤ |up_dipole_length a| ∧
  |up_dipole_length a| < (up_length_layer a + 1) * up_taper_step

theorem hasLength_norm (x y : Space) : HasLength (x, y) ‖x - y‖ := by
  obtain ⟨n, e⟩ := exists_dir (x - y)
  --> n : Dir;  e : ‖x - y‖ • ↑n = x - y
  convert hasLength_shift n.norm ((2⁻¹ : ℝ) • (x + y))
  --> ⊢ x = ((2⁻¹ • (x + y), 2⁻¹ • (x + y)) + centred (‖x - y‖ • ↑n)).1
  all_goals rw [e]; dsimp [centred]; module

theorem norm_upright_sub (d : ℝ) : ‖(upright d).1 - (upright d).2‖ = |d| := by
  simp only [upright, ← norm_onAxis, onAxis, ← PiLp.single_sub]; /-> ⊢ ‖PiLp.single 2 2 (d / 2 - -d / 2)‖ = ‖EuclideanSpace.single 2 d‖ -/ ring_nf

variable (H : StripChecks) {a b s : ℕ} {A B : Dipole} {y z : Space} (ha : IsMild a) (hb : IsMild b)
  (hs : RelativeSpin (seasOf a) (seasOf b) s) (lt : up_amplitude a 0 + up_amplitude b s < 1)
include H

local notation "𝔸" => upright (up_dipole_length a)
local notation "𝔹" => upright (up_dipole_length b)

namespace IsMild

include ha

theorem hasHole :
    HasLength A (up_dipole_length a) →
    HasHole (seasOf a 0) seriesFun A
      (up_solved_inverse a) (up_solved_entry a) (up_solved_dressing a)
  | ⟨m, e⟩ => e ▸ ha.hole.motion (isCentral_series H.hasCells 0 three_pos) m

omit H ha in
include hb hs in
/-- The kick of the second dipole on the sea of the first. -/
theorem gentle_across : IsGentle (seasOf a 0) (dipoleKick (seriesFun s) 𝔹) (up_amplitude b s) :=
  hs.symm.own ▸ hb.gentle s hs.lt

include hb hs lt

theorem areGentle (hA : HasLength A (up_dipole_length a)) (hB : HasLength B (up_dipole_length b)) :
    AreGentle (seasOf a 0) (dipoleKick (seriesFun 0) A) (dipoleKick (seriesFun s) B)
      (up_amplitude a 0) (up_amplitude b s) (up_joint_inverse a b s) :=
  have hJ := isCentral_series H.hasCells
  ⟨hA.isGentle hJ three_pos (ha.gentle 0 two_pos),
    hB.isGentle hJ (Nat.lt_succ_of_lt hs.lt) (hb.gentle_across hs), lt, rfl⟩

/-- The end `y` of a moving dipole sees only the kick of the other, up to `E`. -/
theorem exists_miss
    (hy : IsDressed (seasOf a 0) (dipoleKick (seriesFun 0) 𝔸) y (up_solved_dressing a)) :
    ∃ (α : ℂ) (h : Orbital) (E : RigidMotion → ℝ), ‖α‖ ≤ 1 ∧
      ‖h‖ ≤ up_solved_dressing a ∧ RmsLe E (up_rms_miss a b s) ∧
      ∀ m : RigidMotion,
        seaInverse (seasOf a 0) (dipoleKick (seriesFun 0) (dipole m (up_dipole_length a)))
            (freeHole (seasOf a 0) (m y)) =
          α • freeHole (seasOf a 0) (m y) + transport m h ∧
        E m ≤ up_end_miss a b s (up_amplitude b s) (up_swing s |up_dipole_length b|) ∧
        ∀ z, ‖jointGreen a s (dipole m (up_dipole_length a)) 𝔹 z (m y) -
          (α * green (seasOf a 0) (dipoleKick (seriesFun s) 𝔹) z (m y) +
            ⟪freeHole (seasOf a 0) z, transport m h⟫)‖ ≤ E m := by
  obtain ⟨α, h, hα, hh, e⟩ := hy
  --> α : ℂ;  h : Orbital;  hα : ‖α‖ ≤ 1;  hh : ‖h‖ ≤ up_solved_dressing a
  --> e : (seaInverse (↑(seasOf a 0)) (dipoleKick (seriesFun 0) 𝔸)) (freeHole (↑(seasOf a 0)) y) = α • freeHole (↑(seasOf a 0)) y + h
  have G (m) := ha.areGentle H hb hs lt (B := 𝔹) ⟨m, rfl⟩ ⟨1, rfl⟩
  --> G : ∀ (m : RigidMotion), AreGentle (seasOf a 0) (dipoleKick (seriesFun 0) (dipole m (up_dipole_length a))) (dipoleKick (seriesFun s) 𝔹) (up_amplitude a 0) (up_amplitude b s) (up_joint_inverse a b s)
  obtain ⟨_, _, _⟩ := (G 1).nonneg
  --> left✝¹ : 0 ≤ up_amplitude a 0;  left✝ : 0 ≤ up_amplitude b s;  right✝ : 0 ≤ up_joint_inverse a b s
  have hv := hb.gentle_across hs
  --> hv : IsGentle (↑(seasOf a 0)) (dipoleKick (seriesFun s) 𝔹) (up_amplitude b s)
  replace e := seaInverse_freeHole_motion ha.hole.weak e
  --> e : ∀ (m : RigidMotion), (seaInverse ↑(seasOf a 0) fun z => dipoleKick (seriesFun 0) 𝔸 ((AffineIsometryEquiv.symm m) z)) (freeHole (↑(seasOf a 0)) (m y)) = α • freeHole (↑(seasOf a 0)) (m y) + (transport m) h
  simp only [← (isCentral_series H.hasCells 0 three_pos).kick_motion] at e
  --> e : ∀ (m : RigidMotion), (seaInverse (↑(seasOf a 0)) (dipoleKick (seriesFun 0) (m 𝔸.1, m 𝔸.2))) (freeHole (↑(seasOf a 0)) (m y)) = …
  refine ⟨α, h, _, hα, hh, ?_, fun m => ⟨e m, ?_, (G m).norm_green_sub_le_felt hα (e m)⟩⟩
  --> ⊢ RmsLe (fun m => up_amplitude a 0 * up_joint_inverse a b s * ‖(amplitude (↑(seasOf a 0)) (dipoleKick (seriesFun s) 𝔹)) (freeHole (↑(seasOf a 0)) (m y))‖ + (up_amplitude a 0 * up_joint_inverse a b s * (1 + up_amplitude b s * up_joint_inverse a b s) + up_joint_inverse a b s) * felt (seasOf a 0) (dipoleKick (seriesFun s) 𝔹) ((transport m) h)) (up_rms_miss a b s)
  · exact .add (.const_mul (.point (outerNormLe_apply_freeHole (hs.symm.own ▸ hb.pairs s hs.lt)) y))
      (.const_mul (.of_forall fun n => outerNormLe_felt hv.1.1 (hb.field s hs.lt) hh n))
  --> m : RigidMotion
  --> ⊢ up_amplitude a 0 * up_joint_inverse a b s * ‖(amplitude (↑(seasOf a 0)) (dipoleKick (seriesFun s) 𝔹)) (freeHole (↑(seasOf a 0)) (m y))‖ + (up_amplitude a 0 * up_joint_inverse a b s * (1 + up_amplitude b s * up_joint_inverse a b s) + up_joint_inverse a b s) * felt (seasOf a 0) (dipoleKick (seriesFun s) 𝔹) ((transport m) h) ≤ …
  simp only [up_end_miss]
  --> ⊢ … ≤ up_amplitude a 0 * up_joint_inverse a b s * up_amplitude b s + (up_amplitude a 0 * up_joint_inverse a b s * (1 + up_amplitude b s * up_joint_inverse a b s) + up_joint_inverse a b s) * (up_swing s |up_dipole_length b| * up_solved_dressing a)
  gcongr _ * ?_ + _ * ?_
  --> ⊢ ‖(amplitude (↑(seasOf a 0)) (dipoleKick (seriesFun s) 𝔹)) (freeHole (↑(seasOf a 0)) (m y))‖ ≤ up_amplitude b s
  · exact norm_apply_freeHole_le hv.2 _
  --> ⊢ … ≤ up_swing s |up_dipole_length b| * up_solved_dressing a
  exact (mulOp _).le_of_opNorm_le_of_le
    (norm_mulOp_le hv.memLp_sub_one fun _ => (norm_cis_sub_one_le _).trans
      (abs_series_sub_le H hs.lt (by rw [sub_sub_sub_cancel_left, norm_sub_rev, norm_upright_sub])))
    (norm_fermiProj_apply_le ((norm_transport h m).trans_le hh))

/-- **The entry of a dipole in the field of another.** -/
theorem shift (layer : HasLayer a) :
    let G (m : RigidMotion) := jointGreen a s (dipole m (up_dipole_length a)) 𝔹 (m 𝔸.1) (m 𝔸.2)
    RmsLe (‖G · - ownEntry (seasOf a 0) seriesFun 𝔸‖) (up_rms_shift a b s) ∧
    ∀ m, ‖G m‖ ≤ up_shifted_entry a b s := by
  intro G
  --> G : RigidMotion → ℂ
  --> ⊢ RmsLe (fun x => ‖G x - ownEntry (↑(seasOf a 0)) seriesFun 𝔸‖) (up_rms_shift a b s) ∧ ∀ (m : RigidMotion), ‖G m‖ ≤ up_shifted_entry a b s
  obtain ⟨α, h, E, hα, -, rms, key⟩ := ha.exists_miss H hb hs lt ha.hole.snd
  --> α : ℂ;  h : Orbital;  E : RigidMotion → ℝ;  hα : ‖α‖ ≤ 1;  rms : RmsLe E (up_rms_miss a b s)
  have both (m) := ha.areGentle H hb hs lt (B := 𝔹) ⟨m, rfl⟩ ⟨1, rfl⟩
  --> both : ∀ (m : RigidMotion), AreGentle (seasOf a 0) (dipoleKick (seriesFun 0) (dipole m (up_dipole_length a))) (dipoleKick (seriesFun s) 𝔹) (up_amplitude a 0) (up_amplitude b s) (up_joint_inverse a b s)
  have hv := hb.gentle_across hs
  -- Up to the error `E`, the shift is what the other kick does to a free hole, seen at the other
  -- end.
  --> hv : IsGentle (↑(seasOf a 0)) (dipoleKick (seriesFun s) 𝔹) (up_amplitude b s)
  let Φ (z) := seaInverse (seasOf a 0) (dipoleKick (seriesFun s) 𝔹) (freeHole (seasOf a 0) z) -
    freeHole (seasOf a 0) z
  have le (m) : ‖G m - ownEntry (seasOf a 0) seriesFun 𝔸‖ ≤
      ‖⟪freeHole (seasOf a 0) (m 𝔸.1), Φ (m 𝔸.2)⟫‖ + E m := by
    refine le_of_eq_of_le (congrArg _ ?_)
      (norm_add_le_of_le ((norm_mul_le_of_le hα le_rfl).trans_eq (one_mul _)) ((key m).2.2 (m 𝔸.1)))
    --> ⊢ … = α * … + (jointGreen a s (dipole m (up_dipole_length a)) 𝔹 (m 𝔸.1) (m 𝔸.2) - (α * green (↑(seasOf a 0)) (dipoleKick (seriesFun s) 𝔹) (m 𝔸.1) (m 𝔸.2) + ⟪freeHole (↑(seasOf a 0)) (m 𝔸.1), (transport m) h⟫))
    rw [← ownEntry_motion H m, ownEntry, green_eq_inner, green_eq_inner]
    --> ⊢ G m - ⟪freeHole ↑(seasOf a 0) (m 𝔸.1, m 𝔸.2).1, (seaInverse (↑(seasOf a 0)) (dipoleKick (seriesFun 0) (m 𝔸.1, m 𝔸.2))) (freeHole ↑(seasOf a 0) (m 𝔸.1, m 𝔸.2).2)⟫ = … + (… - (α * ⟪freeHole (↑(seasOf a 0)) (m 𝔸.1), (seaInverse (↑(seasOf a 0)) (dipoleKick (seriesFun s) 𝔹)) (freeHole (↑(seasOf a 0)) (m 𝔸.2))⟫ + …))
    erw [(key m).1]
    --> ⊢ G m - ⟪…, α • freeHole (↑(seasOf a 0)) (m 𝔸.2) + (transport m) h⟫ = …
    simp only [Φ, inner_add_right, inner_sub_right, inner_smul_right]
    ring
  refine ⟨((RmsLe.ends (Φ := Φ) (by fun_prop) ?_ _).add rms).of_le le, fun m =>
    le_min ((norm_pairing_le (norm_freeHole_le _)
        (norm_apply_freeHole_le (both m).norm_joint_le _)).trans_eq (one_mul _))
      ((norm_le_insert' _ _).trans
        (add_le_add ha.hole.entry ((le m).trans (add_le_add ?_ (key m).2.1))))⟩
  --> ⊢ OuterNormLe volume (fun x => ‖Φ x‖) (up_joint_inverse a b s * up_kick_norm b s)
  · refine .of_le (.const_mul ?_ (both 1).nonneg.2.2) fun _ => (both 1).norm_inverse_sub_le _
    --> ⊢ OuterNormLe volume (fun x => felt (seasOf a 0) (dipoleKick (seriesFun s) 𝔹) (freeHole (↑(seasOf a 0)) x)) (up_kick_norm b s)
    simpa [transport_freeHole, pose_apply] using
      outerNormLe_felt hv.1.1 (hb.field s hs.lt) (norm_freeHole_le (kF := seasOf a 0) 0) 0
  -- The uniform bound comes from the overlap of the densities of the two free holes.
  --> m : RigidMotion
  --> ⊢ ‖⟪freeHole (↑(seasOf a 0)) (m 𝔸.1), Φ (m 𝔸.2)⟫‖ ≤ up_spin_density * (up_kick_norm b s * up_holes_overlap a) + up_amplitude b s ^ 2
  have T := H.tapers
  --> T : TaperChecks
  rw [up_spin_density_eq]
  --> ⊢ … ≤ ν * … + up_amplitude b s ^ 2
  refine norm_inner_inverse_sub_le hv ((hb.field s hs.lt).normLe hv.integrable.1) ?_
  --> ⊢ IntegralLe (fun z => freeHoleDensity (↑(seasOf a 0)) (z - m 𝔸.2) * freeHoleDensity (↑(seasOf a 0)) (z - m 𝔸.1)) (up_taper_near 0 1 0 (up_length_layer a))
  rw [HasLayer, ← norm_upright_sub, ← dist_eq_norm, ← m.dist_map, dist_eq_norm] at layer
  --> layer : ↑(up_length_layer a) * up_taper_step ≤ ‖m 𝔸.1 - m 𝔸.2‖ ∧ ‖m 𝔸.1 - m 𝔸.2‖ < (↑(up_length_layer a) + 1) * up_taper_step
  rw [up_taper_near_eq,
    ((le_layerOf T.step_pos).2 layer.1).antisymm ((layerOf_le T.step_pos).2 layer.2)]
  --> ⊢ IntegralLe … (((taper 0).pow 1).near ((taper 0).pow 1) up_taper_step (layerOf up_taper_step (m 𝔸.1 - m 𝔸.2)))
  refine ((Taper.integralLe_near T.step_pos ..).comp_sub (m 𝔸.2)).of_le fun z => ?_
  --> z : Space
  --> ⊢ … ≤ ((taper 0).pow 1).eval up_taper_step (z - m 𝔸.2) * ((taper 0).pow 1).eval up_taper_step (z - m 𝔸.2 - (m 𝔸.1 - m 𝔸.2))
  simp only [sub_sub_sub_cancel_right, Taper.pow, pow_one]
  --> ⊢ … ≤ { last := (taper 0).last, value := fun x => (taper 0).value x, nonneg := ⋯ }.eval up_taper_step (z - m 𝔸.2) * { last := (taper 0).last, value := fun x => (taper 0).value x, nonneg := ⋯ }.eval up_taper_step (z - m 𝔸.1)
  exact mul_le_mul (T.freeHoleDensity_le _) (T.freeHoleDensity_le _) (sq_nonneg _)
    (Taper.eval_nonneg _)

section Parallel

omit hs lt
variable (same : RelativeSpin (seasOf a) (seasOf b) 0)
  (lt₀ : up_amplitude a 0 + up_amplitude b 0 < 1)
include same lt₀

/-- Between the ends of different dipoles we have the hole of one, and the dressing of the other. -/
theorem exists_cross
    (hy : IsDressed (seasOf a 0) (dipoleKick (seriesFun 0) 𝔸) y (up_solved_dressing a))
    (hz : IsDressed (seasOf a 0) (dipoleKick (seriesFun 0) 𝔹) z (up_solved_dressing b)) :
    let X (m : RigidMotion) := ‖jointGreen a 0 (dipole m (up_dipole_length a)) 𝔹 z (m y)‖
    RmsLe X (up_free_norm * up_solved_inverse b + up_free_norm * up_solved_dressing a +
      up_rms_miss a b 0) ∧
    ∃ h h', ‖h‖ ≤ up_solved_dressing a ∧ ‖h'‖ ≤ up_solved_inverse b ∧
      ∀ m, X m ≤ ‖⟪freeHole (seasOf a 0) (m y), h'⟫‖ +
          ‖⟪freeHole (seasOf a 0) (m.symm z), h⟫‖ + up_cross_miss a b ∧
        ‖⟪freeHole (seasOf a 0) (m y), h'⟫‖ ≤
          ‖⟪freeHole (seasOf a 0) (m.symm z), freeHole (seasOf a 0) y⟫‖ + up_solved_dressing b := by
  obtain ⟨α, h, E, hα, hh, rms, key⟩ := ha.exists_miss H hb same lt₀ hy
  --> α : ℂ;  h : Orbital;  E : RigidMotion → ℝ;  hα : ‖α‖ ≤ 1;  hh : ‖h‖ ≤ up_solved_dressing a
  --> rms : RmsLe E (up_rms_miss a b 0)
  have other := same.own ▸ hb.hole
  --> other : HasHole (seasOf a 0) seriesFun 𝔹 (up_solved_inverse b) (up_solved_entry b) (up_solved_dressing b)
  have hh' := norm_apply_freeHole_le (kF := seasOf a 0) other.inverse z
  --> hh' : ‖(seaInverse (↑(seasOf a 0)) (dipoleKick (seriesFun 0) 𝔹)) (freeHole (↑(seasOf a 0)) z)‖ ≤ up_solved_inverse b
  refine ⟨(((RmsLe.hole (kF := seasOf a 0) hh' y).add
        (RmsLe.hole (kF := seasOf a 0) hh z).symm).add rms).of_le fun m => ?_,
      h, _, hh, hh', fun m => ?_⟩ <;>
    simp only [← green_eq_inner, ← inner_freeHole_transport]
  --> m : RigidMotion
  --> ⊢ … ≤ ‖green (↑(seasOf a 0)) (dipoleKick (seriesFun 0) 𝔹) (m y) z‖ + ‖⟪freeHole (↑(seasOf a 0)) z, (transport m) h⟫‖ + E m
  · grw [← (key m).2.2 z, norm_le_insert' (jointGreen ..)]
    --> ⊢ ‖?v‖ + ‖… - ?v‖ ≤ … + ‖jointGreen a 0 (dipole m (up_dipole_length a)) 𝔹 z (m y) - (α * green (↑(seasOf a 0)) (dipoleKick (seriesFun 0) 𝔹) z (m y) + ⟪freeHole (↑(seasOf a 0)) z, (transport m) h⟫)‖
    refine add_le_add (norm_add_le_of_le ?_ le_rfl) le_rfl
    --> ⊢ ‖…‖ ≤ ‖green (↑(seasOf a 0)) (dipoleKick (seriesFun 0) 𝔹) (m y) z‖
    grw [norm_mul, hα, one_mul, green_comm other.weak]
  --> m : RigidMotion
  --> ⊢ … ≤ ‖green (↑(seasOf a 0)) (dipoleKick (seriesFun 0) 𝔹) (m y) z‖ + ‖⟪freeHole (↑(seasOf a 0)) z, (transport m) h⟫‖ + up_cross_miss a b ∧ ‖green (↑(seasOf a 0)) (dipoleKick (seriesFun 0) 𝔹) (m y) z‖ ≤ ‖⟪freeHole (↑(seasOf a 0)) z, (transport m) (freeHole (↑(seasOf a 0)) y)⟫‖ + up_solved_dressing b
  rw [transport_freeHole, norm_inner_symm _ (freeHole (seasOf a 0) _)]
  --> ⊢ … ∧ … ≤ ‖⟪freeHole (↑(seasOf a 0)) (m y), freeHole (↑(seasOf a 0)) z⟫‖ + up_solved_dressing b
  exact ⟨(ha.areGentle H hb same lt₀ (B := 𝔹) ⟨m, rfl⟩ ⟨1, rfl⟩).norm_exchange_le hα (key m).1
    ((norm_transport h m).trans_le hh) hz, hz.norm_le _⟩

/-- **Exchange.** Its large terms have a hole at both ends of the same dipole. -/
theorem exchange :
    RmsLe (fun m => ‖jointGreen a 0 (dipole m (up_dipole_length a)) 𝔹 𝔹.2 (m 𝔸.1)‖ *
      ‖jointGreen a 0 (dipole m (up_dipole_length a)) 𝔹 𝔹.1 (m 𝔸.2)‖) (up_rms_exchange a b) := by
  have other := same.own ▸ hb.hole
  --> other : HasHole (seasOf a 0) seriesFun 𝔹 (up_solved_inverse b) (up_solved_entry b) (up_solved_dressing b)
  obtain ⟨-, _, _, d₁, h₁, le₁⟩ := ha.exists_cross H hb same lt₀ ha.hole.fst other.snd
  --> w✝¹ w✝ : Orbital;  d₁ : ‖w✝¹‖ ≤ up_solved_dressing a;  h₁ : ‖w✝‖ ≤ up_solved_inverse b
  --> le₁ : ∀ (m : RigidMotion), (fun m => ‖jointGreen a 0 (dipole m (up_dipole_length a)) 𝔹 𝔹.2 (m 𝔸.1)‖) m ≤ ‖⟪freeHole (↑(seasOf a 0)) (m 𝔸.1), w✝⟫‖ + ‖⟪freeHole (↑(seasOf a 0)) ((AffineIsometryEquiv.symm m) 𝔹.2), w✝¹⟫‖ + up_cross_miss a b ∧ ‖⟪freeHole (↑(seasOf a 0)) (m 𝔸.1), w✝⟫‖ ≤ ‖⟪freeHole (↑(seasOf a 0)) ((AffineIsometryEquiv.symm m) 𝔹.2), freeHole ↑(seasOf a 0) 𝔸.1⟫‖ + up_solved_dressing b
  obtain ⟨X₂, _, _, d₂, h₂, le₂⟩ := ha.exists_cross H hb same lt₀ ha.hole.snd other.fst
  --> d₁ : ‖w✝³‖ ≤ up_solved_dressing a;  h₁ : ‖w✝²‖ ≤ up_solved_inverse b
  --> le₁ : ∀ (m : RigidMotion), … ≤ ‖⟪freeHole (↑(seasOf a 0)) (m 𝔸.1), w✝²⟫‖ + ‖⟪…, w✝³⟫‖ + up_cross_miss a b ∧ ‖⟪freeHole (↑(seasOf a 0)) (m 𝔸.1), w✝²⟫‖ ≤ …
  --> X₂ : RmsLe (fun m => ‖jointGreen a 0 (dipole m (up_dipole_length a)) 𝔹 𝔹.1 (m 𝔸.2)‖) (up_free_norm * up_solved_inverse b + up_free_norm * up_solved_dressing a + up_rms_miss a b 0)
  --> d₂ : ‖w✝¹‖ ≤ up_solved_dressing a;  h₂ : ‖w✝‖ ≤ up_solved_inverse b
  --> le₂ : ∀ (m : RigidMotion), (fun m => ‖jointGreen a 0 (dipole m (up_dipole_length a)) 𝔹 𝔹.1 (m 𝔸.2)‖) m ≤ ‖⟪freeHole (↑(seasOf a 0)) (m 𝔸.2), w✝⟫‖ + ‖⟪freeHole (↑(seasOf a 0)) ((AffineIsometryEquiv.symm m) 𝔹.1), w✝¹⟫‖ + up_cross_miss a b ∧ ‖⟪freeHole (↑(seasOf a 0)) (m 𝔸.2), w✝⟫‖ ≤ ‖⟪freeHole (↑(seasOf a 0)) ((AffineIsometryEquiv.symm m) 𝔹.1), freeHole ↑(seasOf a 0) 𝔸.2⟫‖ + up_solved_dressing b
  obtain ⟨_, _, _⟩ := (ha.areGentle H hb same lt₀ ⟨1, rfl⟩ ⟨1, rfl⟩).nonneg
  --> left✝¹ : 0 ≤ up_amplitude a 0;  left✝ : 0 ≤ up_amplitude b 0;  right✝ : 0 ≤ up_joint_inverse a b 0
  obtain ⟨_, _⟩ := And.intro ha.hole.fst.nonneg hb.hole.fst.nonneg
  --> left✝ : 0 ≤ up_solved_dressing a;  right✝ : 0 ≤ up_solved_dressing b
  have : 0 ≤ up_cross_miss a b := by rw [up_cross_miss]; /-> ⊢ 0 ≤ up_solved_dressing b * up_solved_dressing a + up_amplitude a 0 * up_joint_inverse a b 0 * (up_amplitude b 0 + up_amplitude b 0 * up_solved_dressing a) -/ positivity
  have expand {X₁ X₂ H₁ H₂ D₁ D₂ : ℂ} {P₁ P₂ ε δ δ' : ℝ} (le : ‖D₂‖ ≤ δ)
      (le₁ : ‖X₁‖ ≤ ‖H₁‖ + ‖D₁‖ + ε ∧ ‖H₁‖ ≤ P₁ + δ')
      (le₂ : ‖X₂‖ ≤ ‖H₂‖ + ‖D₂‖ + ε ∧ ‖H₂‖ ≤ P₂ + δ') :
      ‖X₁‖ * ‖X₂‖ ≤ ‖H₁‖ * ‖H₂‖ +
        (‖D₂‖ * P₁ + P₂ * ‖D₁‖ + δ' * ‖D₂‖ + (δ' + δ + ε) * ‖D₁‖) + ε * (‖H₁‖ + ‖X₂‖) := by
    linear_combination ‖X₂‖ * le₁.1 + (‖H₁‖ + ‖D₁‖) * le₂.1 + ‖D₂‖ * le₁.2 + ‖D₁‖ * (le₂.2 + le)
  refine (RmsLe.of_le
    (.add (.add (.holes h₁ h₂ _) (.symm <|
        (((RmsLe.holes d₂ (norm_freeHole_le (kF := seasOf a 0) _) _).add
          (.holes (norm_freeHole_le (kF := seasOf a 0) _) d₁ _)).add
          (.const_mul (.hole d₂ _))).add (.const_mul (.hole d₁ _))))
      (.const_mul (.add (.hole h₁ _) X₂)))
    fun m => expand (norm_inner_freeHole_le d₂ _) (le₁ m) (le₂ m)).mono (le_of_eq ?_)
  simp only [up_rms_exchange, up_sphere_share, sphereShare]
  ring

end Parallel

/-- **The residual of two solved dipoles.** -/
theorem rms_spinResidual (la : HasLayer a) (lb : HasLayer b)
    (lt' : up_amplitude b 0 + up_amplitude a s < 1) :
    RmsLe (fun m => ‖spinResidual (seasOf a ·) seriesFun s (dipole m (up_dipole_length a)) 𝔹‖)
      (up_rms_residual a b s) := by
  obtain ⟨hJ, _⟩ := And.intro (isCentral_series H.hasCells) hs.lt
  --> hJ : ∀ s < 3, IsCentral (seriesFun s);  right✝ : s < 2
  have weak (m) := (hb.areGentle H ha hs.symm lt' (A := 𝔹) ⟨1, rfl⟩ ⟨m, rfl⟩).joint
  --> weak : ∀ (m : RigidMotion), IsWeakKick ↑(seasOf b 0) fun t => dipoleKick (seriesFun 0) 𝔹 t * dipoleKick (seriesFun s) (dipole m (up_dipole_length a)) t
  have e (m : RigidMotion) (x y) :
      jointGreen b s (dipole m.symm (up_dipole_length b)) 𝔸 (m.symm x) (m.symm y) =
        jointGreen b s 𝔹 (dipole m (up_dipole_length a)) x y := by
    refine .trans ?_ (green_motion m.symm x y (weak m))
    --> ⊢ … = green (↑(seasOf b 0)) (fun z => dipoleKick (seriesFun 0) 𝔹 ((AffineIsometryEquiv.symm m).symm z) * dipoleKick (seriesFun s) (dipole m (up_dipole_length a)) ((AffineIsometryEquiv.symm m).symm z)) ((AffineIsometryEquiv.symm m) x) ((AffineIsometryEquiv.symm m) y)
    simp [jointGreen, dipole, (hJ 0 three_pos).kick_motion, (hJ s (by omega)).kick_motion]
  obtain ⟨second, entry⟩ := hb.shift H ha hs.symm lt' lb
  --> second : RmsLe (fun x => ‖(fun m => jointGreen b s (dipole m (up_dipole_length b)) 𝔸 (m 𝔹.1) (m 𝔹.2)) x - ownEntry (↑(seasOf b 0)) seriesFun 𝔹‖) (up_rms_shift b a s)
  --> entry : ∀ (m : RigidMotion), ‖(fun m => jointGreen b s (dipole m (up_dipole_length b)) 𝔸 (m 𝔹.1) (m 𝔹.2)) m‖ ≤ up_shifted_entry b a s
  replace second := second.symm
  --> second : RmsLe (fun x => ‖… (AffineIsometryEquiv.symm x) - …‖) (up_rms_shift b a s)
  simp only [e] at second
  --> second : RmsLe (fun x => ‖jointGreen b s 𝔹 (dipole x (up_dipole_length a)) 𝔹.1 𝔹.2 - …‖) (up_rms_shift b a s)
  have g₀ {a} (h : IsMild a) := (norm_nonneg _).trans h.hole.entry
  -- Bound the residual by its four entries, and take the norm of each term.
  --> g₀ : ∀ {a : ℕ}, IsMild a → 0 ≤ up_solved_entry a
  have key (m) := norm_spinResidual_le_green (kF := seasOf a) (hJ := hJ) (hτ := hs.lt) (B := 𝔹)
    (ha.hasHole H ⟨m, rfl⟩).entry (hs.own ▸ hb.hole.entry)
    (ha.areGentle H hb hs lt (B := 𝔹) ⟨m, rfl⟩ ⟨1, rfl⟩).joint (hs.own ▸ weak m)
    (F := up_shifted_entry b a s)
    (by rw [← hs.own]; /-> m : RigidMotion  ⊢ ‖green (↑(seasOf b 0)) ((fun A B z => dipoleKick (seriesFun 0) A z * dipoleKick (seriesFun s) B z) 𝔹 (dipole m (up_dipole_length a))) 𝔹.1 𝔹.2‖ ≤ up_shifted_entry b a s -/ exact (congrArg norm (e m ..)).ge.trans (entry m.symm))
  rw [← hs.own] at key
  refine .of_le ?_ key
  refine .add (.add
    (.add (.const_mul (.add ?_ (.point (hb.field s hs.lt) _)) (mul_nonneg (g₀ ha) (g₀ hb)))
      (second.const_mul (g₀ ha)))
    (.const_mul ?_ ((norm_nonneg _).trans (entry 1)))) ?_
  --> ⊢ RmsLe (fun m => ‖dipoleKick (seriesFun s) (dipole m (up_dipole_length a)) 𝔹.1 - 1‖) (up_kick_norm a s)
  · simpa only [dipole, (hJ s (by omega)).kick_motion] using
      (RmsLe.point (ha.field s hs.lt) 𝔹.1).symm
  --> ⊢ RmsLe (fun m => ‖green (↑(seasOf a 0)) ((fun A B z => dipoleKick (seriesFun 0) A z * dipoleKick (seriesFun s) B z) (dipole m (up_dipole_length a)) 𝔹) (dipole m (up_dipole_length a)).1 (dipole m (up_dipole_length a)).2 - ownEntry (↑(seasOf a 0)) seriesFun (dipole m (up_dipole_length a))‖) (up_rms_shift a b s)
  · simpa only [jointGreen, dipole, ownEntry_motion H] using (ha.shift H hb hs lt la).1
  split_ifs with h
  --> h : s = 0
  --> ⊢ RmsLe (fun m => ‖green (↑(seasOf a 0)) ((fun A B z => dipoleKick (seriesFun 0) A z * dipoleKick (seriesFun s) B z) (dipole m (up_dipole_length a)) 𝔹) 𝔹.2 (dipole m (up_dipole_length a)).1‖ * ‖green (↑(seasOf a 0)) ((fun A B z => dipoleKick (seriesFun 0) A z * dipoleKick (seriesFun s) B z) (dipole m (up_dipole_length a)) 𝔹) 𝔹.1 (dipole m (up_dipole_length a)).2‖) (up_rms_exchange a b)
  · subst h; exact ha.exchange H hb hs lt
  --> h : ¬s = 0  ⊢ RmsLe (fun m => 0) 0
  · simpa only [zero_mul] using second.const_mul le_rfl

end IsMild

/-- The `L²` norm of the residual, in the root mean square over the axes. -/
theorem rms_residual (hC : NoiseChecks) (ha : IsMild a) (hb : IsMild b)
    (hs : RelativeSpin (seasOf a) (seasOf b) s) (la : HasLayer a) (lb : HasLayer b)
    (lt : up_strongest a + up_strongest b < 1) :
    RmsLe (fun m => ‖residual (seasOf a) seriesFun s (dipole m (up_dipole_length a)) 𝔹‖)
      (up_rms_residual a b s) :=
  have le (a) : ∀ s < 2, up_amplitude a s ≤ up_strongest a
    | 0, _ => le_max_left .. | 1, _ => le_max_right ..
  (ha.rms_spinResidual H hb hs (by linarith [le a 0 two_pos, le b s hs.lt]) la lb
    (by linarith [le b 0 two_pos, le a s hs.lt])).of_le fun m =>
      norm_residual_le_spinResidual (ha.hasHole H ⟨m, rfl⟩) (hs.own ▸ hb.hole) hs.lt
        (noise_nonpos H.hasCells hC _ _)

/-- Bounds for a dipole that we don't solve. If we can, we make it the base of a triangle whose
other sides are solved. -/
theorem hasHole_unsolved (mild : ∀ a < up_dipoles, IsMild a) (σ : ℕ) (d : ℝ) :
    HasHole (seasOf σ 0) seriesFun (upright d) (up_unsolved σ d 0) (up_unsolved σ d 1)
      (up_unsolved σ d 0) := by
  simp only [up_unsolved, one_ne_zero, reduceIte]
  split_ifs with h
  swap
  --> h : ¬((up_shells - 1) * up_spins + σ < up_dipoles ∧ up_amplitude ((up_shells - 1) * up_spins + σ) 0 < 1 / 2 ∧ 3 < d ∧ d < 2 * up_dipole_length ((up_shells - 1) * up_spins + σ))
  --> ⊢ HasHole (seasOf σ 0) seriesFun (upright d) (up_entry_bound |d|) (up_entry_bound |d|) (up_entry_bound |d|)
  · exact hasHole_series H (norm_upright_sub d).le
  --> h : (up_shells - 1) * up_spins + σ < up_dipoles ∧ up_amplitude ((up_shells - 1) * up_spins + σ) 0 < 1 / 2 ∧ 3 < d ∧ d < 2 * up_dipole_length ((up_shells - 1) * up_spins + σ)
  --> ⊢ (long)
  obtain ⟨some, gentle, long, short⟩ := h
  --> some : (up_shells - 1) * up_spins + σ < up_dipoles
  --> gentle : up_amplitude ((up_shells - 1) * up_spins + σ) 0 < 1 / 2;  long : 3 < d
  --> short : d < 2 * up_dipole_length ((up_shells - 1) * up_spins + σ)  ⊢ (long)
  have ha := mild _ some
  --> ha : IsMild ((up_shells - 1) * up_spins + σ)  ⊢ (long)
  rw [← seasOf_add (up_shells - 1)]
  generalize (up_shells - 1) * up_spins + σ = a at *
  --> a : ℕ;  some : a < up_dipoles;  gentle : up_amplitude a 0 < 1 / 2;  short : d < 2 * up_dipole_length a
  --> ha : IsMild a
  --> ⊢ HasHole (seasOf a 0) seriesFun (upright d) (up_joint_inverse a a 0) (3 * (1 + d) / d ^ 3 + up_solved_dressing a + up_solved_dressing a + up_cross_miss a a) (up_joint_inverse a a 0)
  obtain ⟨z, e, e'⟩ :
      ∃ z, ‖z - (upright d).2‖ = up_dipole_length a ∧ ‖(upright d).1 - z‖ = up_dipole_length a := by
    use .single 0 √(up_dipole_length a ^ 2 - (d / 2) ^ 2)
    --> ⊢ ‖EuclideanSpace.single 0 √(up_dipole_length a ^ 2 - (d / 2) ^ 2) - (upright d).2‖ = up_dipole_length a ∧ ‖(upright d).1 - EuclideanSpace.single 0 √(up_dipole_length a ^ 2 - (d / 2) ^ 2)‖ = up_dipole_length a
    have : 0 ≤ up_dipole_length a ∧ (d / 2) ^ 2 ≤ up_dipole_length a ^ 2 := by
      constructor <;> nlinarith
    simp [EuclideanSpace.norm_eq, Fin.sum_univ_three, upright, onAxis, neg_div, this]
  obtain ⟨hA, hB⟩ := And.intro (e ▸ hasLength_norm ..) (e' ▸ hasLength_norm ..)
  --> hA : HasLength (z, (upright d).2) (up_dipole_length a)
  --> hB : HasLength ((upright d).1, z) (up_dipole_length a)
  refine (ha.areGentle H ha ⟨two_pos, rfl, rfl⟩ (by linarith) hA hB).hasHole (ha.hasHole H hA).snd
    (ha.hasHole H hB).fst (le_of_sq_le_sq ?_ (by positivity))
  --> ⊢ ‖⟪freeHole (↑(seasOf a 0)) (upright d).2, freeHole (↑(seasOf a 0)) (upright d).1⟫‖ ^ 2 ≤ (3 * (1 + d) / d ^ 3) ^ 2
  have length := (norm_upright_sub d).trans (abs_of_pos (by positivity))
  --> length : ‖(upright d).1 - (upright d).2‖ = d
  rw [norm_inner_symm, norm_inner_freeHole_sq]
  --> ⊢ freeHoleDensity (↑(seasOf a 0)) ((upright d).1 - (upright d).2) ≤ (3 * (1 + d) / d ^ 3) ^ 2
  exact (freeHoleDensity_le_envelope (fermi_pos (up_sea_of_own_lt a))
    (length.trans_gt (by positivity))).trans_eq (by rw [length])

end Jellium.TwoSided

end Jellium.Upper.TwoSided.Long

section Jellium.Upper.TwoSided.PairSums

/-!
# The residual of all pairs of charges, as a sum over distances

We read `Windows.py`. A pair of solved shells may have a window for each zone, under which
`norm_coupling_sub_blocks` applies. Cauchy–Schwarz bounds what lies outside, and the pairs of
dipoles that have no window. The result is `WindowChecks.norm_residuals_sub_le`.
-/

open MeasureTheory Real Finset Numerics Jellium.Kick Jellium.Math Jellium.Growth Jellium.Dipoles
open scoped Shortcuts

namespace Jellium.TwoSided

/-- The assertions of `Windows.py`, and what it needs from other files. -/
structure WindowChecks : Prop extends ChargeChecks where
  noise : NoiseChecks
  lengths : ∀ a < up_shells, 0 < up_length a
  zones : 0 < up_far_blur ∧ up_charge_count % 3 = 0
  windows : ∀ w < up_windows, up_window_count w = 0 ∨
    0 < up_window_step w ∧ up_window_shell w 1 ≤ up_window_shell w 0 ∧ up_window_covers w w = 1 ∧
    (w % 2 = 1 ∨ up_window_covers w (w + 1) = 1) ∧
    up_length (up_window_shell w 0) + up_length (up_window_shell w 1) < 2 * up_window_span w ∧
    0 < up_window_tube w ∧ (∀ k < 3, up_window_strip w k < up_strips) ∧
    ∀ s < 2, 0 < up_strip_width (up_window_strip w s) s ∧ up_window_cut w s < up_cuts ∧
      up_cut_shell (up_window_cut w s) = up_window_shell w s ∧
      up_cut_zone (up_window_cut w s) = w % 2
  cuts : ∀ v < up_cuts, 0 < up_cut_size v ∧ up_cut_size v ≤ up_charge_degrees
  mild : ∀ a < up_dipoles, IsMild a
  layers : ∀ a < up_dipoles, HasLayer a

/-- The entry between the ends of dipole number `a`, which needn't be solved. -/
noncomputable def anyEntry (a : ℕ) : ℂ :=
  ownEntry (seasOf a 0) seriesFun (upright (up_any_length a))

/-- The correlation that is `gridded` for the dipoles number `a` and `b`. -/
noncomputable def spinReduced (a b τ : ℕ) (A B : Dipole) : ℂ :=
  spinConnected (seasOf a) seriesFun τ A B -
    anyEntry a * anyEntry b * coherent (seasOf a) seriesFun τ A B +
    up_several_weight a b * severalOf a b τ A B

/-- The sum of `spinReduced` over the spins, for the charges `t` and `u`. -/
noncomputable def reduced (t u : ℕ) (A B : Dipole) : ℂ :=
  ∑ p ∈ range up_spin_pairs, spinReduced (up_first t p) (up_second u p) (p % 2) A B

/-- `reduced`, as a function of the two axes and the separation. -/
noncomputable def chargeResidual (t u : ℕ) : Space × Space → Space → ℂ :=
  onShells (reduced t u) (up_charge_length t) (up_charge_length u)

/-- The Coulomb energy of the cuts `v` and `w`. -/
noncomputable def cutEnergy (v w : ℕ) : Dir × Dir → Space → ℂ :=
  let z := up_cut_zone v
  tableEnergy (up_zone_step z) (up_zone_count z)
    (fun j => 2 / π * up_zone_step z * (up_cut v j * up_cut w j))
    (fun j => zonalSum (up_cut_size v) (up_zone_wave z (up_cut_shell v) j ·))
    fun j => zonalSum (up_cut_size w) (up_zone_wave z (up_cut_shell w) j ·)

/-- The mean over the angles, at node `i` of the window `w`. -/
noncomputable def windowMean (w i : ℕ) : ℂ :=
  blockMean (cutEnergy (up_window_cut w 0) (up_window_cut w 1))
    (chargeResidual (up_window_shell w 0) (up_window_shell w 1)) (up_mid (up_window_step w) i)

/-- The sum over the distances in one zone of two shells. -/
noncomputable def windowSum (w : ℕ) : ℂ :=
  ∑ i ∈ range (up_window_count w), up_window_weight w i * windowMean w i

/-- `w` is a window of the shells `a` and `b`. -/
structure IsWindowOf (w a b : ℕ) : Prop where
  lt : w < up_windows
  first : up_window_shell w 0 = a
  second : up_window_shell w 1 = b

theorem isWindowOf_pair {a b z : ℕ} (ha : a < up_shells) (hb : b < up_shells) (hz : z < 2) :
    IsWindowOf (up_pair_window a b z) a b := by
  have half : up_pair_window a b z / 2 = b + a * up_shells := by unfold up_pair_window; /-> ⊢ ((a * up_shells + b) * 2 + z) / 2 = b + a * up_shells -/ omega
  refine ⟨by unfold up_pair_window up_windows; nlinarith, ?_, ?_⟩ <;>
    simp [up_window_shell, half, Nat.add_mul_div_right _ _ ha.pos, hb, Nat.mod_eq_of_lt]

/-- Every window belongs to two solved shells. -/
theorem up_window_shell_lt {w : ℕ} (hw : w < up_windows) (s : ℕ) :
    up_window_shell w s < up_shells := by
  have := Nat.div_lt_of_lt_mul (Nat.div_lt_of_lt_mul (hw.trans_eq (mul_comm ..)))
  --> this : w / 2 / up_shells < up_shells
  unfold up_window_shell
  --> ⊢ (if s = 0 then w / 2 / up_shells else w / 2 % up_shells) < up_shells
  split_ifs
  --> h✝ : s = 0  ⊢ w / 2 / up_shells < up_shells
  exacts [this, Nat.mod_lt _ this.pos]

theorem of_covers {w u : ℕ} (h : up_window_covers w u = 1) :
    up_window_count u ≠ 0 ∧ 0 < up_window_rate u ∧ 0 < up_window_tilt u ∧
    up_window_degree u + 1 < up_window_rate u * (up_window_step w * up_window_count w) ^ 2 :=
  (zero_ne_one.symm.ite_eq_left_iff).1 h

theorem sum_windows (F : ℕ → ℂ) :
    ∑ w ∈ range up_windows, F w =
      ∑ a ∈ range up_shells, ∑ b ∈ range up_shells, ∑ z ∈ range 2, F (up_pair_window a b z) := by
  have key (m n) (F : ℕ → ℂ) :
      ∑ w ∈ range (m * n), F w = ∑ a ∈ range m, ∑ b ∈ range n, F (a * n + b) := by
    induction m <;> simp [add_mul, sum_range_add, *]
  rw [up_windows, key, key]
  --> ⊢ ∑ a ∈ range up_shells, ∑ b ∈ range up_shells, ∑ b_1 ∈ range 2, F ((a * up_shells + b) * 2 + b_1) = …
  rfl

theorem up_charge_length_shell {a : ℕ} (ha : a < up_shells) : up_charge_length a = up_length a :=
  ite_eq_left ha

theorem fits_centred (d : ℝ) (n : Dir) : Fits (centred (d • n)) (|d| / 2) |d| := by
  simp [Fits, centred, ← add_smul, norm_smul, div_eq_inv_mul, ← two_mul]

theorem up_window_eq (w : ℕ) : up_window w = flatTop (up_window_rate w) (up_window_degree w) :=
  up_flat_top_eq ▸ rfl

/-- What the checker pays for dropping the high partial waves of one charge. -/
theorem up_window_degrees_eq (w u side a b : ℕ) :
    up_window_degrees w u side a b =
      degreesError (up_zone_step (w % 2))
        (arsinh (2 * up_strip_width (up_window_strip w side) side / up_length a))
        (up_window_damping w u side 0) (up_zone_count (w % 2)) (up_cut_size (up_window_cut w side))
        up_charge_degrees fun l j =>
          up_window_fade w j * up_zone_wave (w % 2) a j l * up_zone_size (w % 2) b j := by
  refine sum_congr rfl fun l _ => congrArg (_ * √·)
    (sum_subset_zero_on_sdiff (range_mono (min_le_left ..)) (fun j hj => ?_) fun j _ => ?_)
  --> l : ℕ;  x✝ : l ∈ range (up_charge_degrees - up_cut_size (up_window_cut w side));  j : ℕ
  --> hj : j ∈ range (up_zone_count (w % 2)) \ range (min (up_zone_count (w % 2)) (up_cut_count (up_window_cut w 0)))
  --> ⊢ ((fun l j => …) (up_cut_size (up_window_cut w side) + l) j / midNode (up_zone_step (w % 2)) j) ^ 2 = 0
  · simp [up_window_fade, up_cut, show up_cut_count (up_window_cut w 0) - j = 0 by grind]
  --> l : ℕ;  x✝¹ : l ∈ range (up_charge_degrees - up_cut_size (up_window_cut w side));  j : ℕ
  --> x✝ : j ∈ range (min (up_zone_count (w % 2)) (up_cut_count (up_window_cut w 0)))
  --> ⊢ ((fun j => up_window_fade w j * up_zone_filter (w % 2) j * up_zone_size (w % 2) b j / up_mid (up_zone_step (w % 2)) j) j * up_charge_wave a (up_zone_node (w % 2) j) (up_cut_size (up_window_cut w side) + l)) ^ 2 = ((fun l j => …) (up_cut_size (up_window_cut w side) + l) j / midNode (up_zone_step (w % 2)) j) ^ 2
  · simp only [up_zone_wave, up_mid_eq]; /-> ⊢ (… / midNode (up_zone_step (w % 2)) j * …) ^ 2 = (up_window_fade w j * (up_zone_filter (w % 2) j * up_charge_wave a (up_zone_node (w % 2) j) …) * up_zone_size (w % 2) b j / midNode (up_zone_step (w % 2)) j) ^ 2 -/ ring

theorem blockMean_mul {r : ℝ} (hr : 0 < r) (w : ℝ → ℝ) (V) (f : Space × Space → Space → ℂ) :
    blockMean V (fun p x => w ‖x‖ * f p x) r = w r * blockMean V f r := by
  simp only [blockMean, Dir.norm_smul, abs_of_pos hr, ← integral_const_mul, mul_left_comm (V _ _)]

/-- A symmetric double sum needs only its lower triangle. -/
theorem sum_orders {f : ℕ → ℕ → ℂ} (hf : ∀ t u, f t u = f u t) (N : ℕ) :
    ∑ t ∈ range N, ∑ u ∈ range N, f t u =
      ∑ t ∈ range N, ∑ u ∈ range (t + 1), up_orderings t u * f t u := by
  induction N with
  --> ⊢ ∑ t ∈ range 0, ∑ u ∈ range 0, f t u = ∑ t ∈ range 0, ∑ u ∈ range (t + 1), ↑(up_orderings t u) * f t u
  | zero => rfl
  | succ N ih =>
    --> ih : ∑ t ∈ range N, ∑ u ∈ range N, f t u = ∑ t ∈ range N, ∑ u ∈ range (t + 1), ↑(up_orderings t u) * f t u
    --> ⊢ ∑ t ∈ range (N + 1), ∑ u ∈ range (N + 1), f t u = ∑ t ∈ range (N + 1), …
    rw [sum_range_succ, sum_range_succ (fun t => ∑ u ∈ range (t + 1), _), ← ih]
    --> ⊢ ∑ x ∈ range N, ∑ u ∈ range (N + 1), f x u + ∑ u ∈ range (N + 1), f N u = ∑ t ∈ range N, ∑ u ∈ range N, f t u + ∑ u ∈ range (N + 1), ↑(up_orderings N u) * f N u
    simp +contextual [sum_range_succ, sum_add_distrib, up_orderings, hf _ N,
      sum_congr rfl fun u (h : u ∈ range N) =>
        show ((if N = u then 1 else 2 : ℝ) : ℂ) * f N u = f N u + f N u by
          simp [(mem_range.1 h).ne', two_mul], add_assoc]

/-- Minkowski's inequality, for a sum over the pairs of spins. -/
theorem RmsLe.spins {F : ℕ → RigidMotion → ℂ} {b : ℕ → ℝ}
    (h : ∀ p < up_spin_pairs, RmsLe (‖F p ·‖) (b p)) :
    RmsLe (‖∑ p ∈ range up_spin_pairs, F p ·‖) (∑ p ∈ range up_spin_pairs, b p) := by
  choose! ε hε h using h
  --> ε : ℕ → Dir → ℝ;  hε : ∀ p < up_spin_pairs, NormLe 𝕊 (fun x => ↑(ε p x)) (b p)
  --> h : ∀ p < up_spin_pairs, ∀ (n : Dir), OuterNormLe volume (fun r => (fun x => ‖F p x‖) (pose (↑n, r))) (ε p n)
  exact ⟨_,
    (NormLe.sum fun p hp => hε p (mem_range.1 hp)).congr fun _ => (Complex.ofReal_sum ..).symm,
    fun n => outerNormLe_spins (h · · n)⟩

namespace WindowChecks

variable (h : WindowChecks) {a b t u w : ℕ} {A B : Dipole}
include h

theorem isPairState : IsPairState seriesFun := h.strips.isPairState h.noise

theorem reduced_motion (t u : ℕ) (g : RigidMotion) (A B : Dipole) :
    reduced t u (g A.1, g A.2) (g B.1, g B.2) = reduced t u A B := by
  have hJ := h.isPairState.central
  --> hJ : ∀ s < 3, IsCentral (seriesFun s)
  simp (disch := omega) only [reduced, spinReduced, spinConnected_invariant g A B hJ,
    several_invariant hJ]

theorem isCorrelation (t u : ℕ) : IsCorrelation (reduced t u) :=
  have P := h.isPairState
  have spin {a b τ} (hτ : τ < 2) : Clusters (spinReduced a b τ) :=
    ((P.clusters_spinConnected a τ).combine (P.clusters_coherent (seasOf a) hτ) (.const 1)
      (.const (-(anyEntry a * anyEntry b))) fun _ _ => by ring).add
      ((P.clusters_several _ _ _ hτ).mul (.const _))
  Clusters.isCorrelation (.sum fun _ => spin (by omega)) (h.reduced_motion t u)

theorem isFamily (t u : ℕ) : IsFamily (chargeResidual t u) := (h.isCorrelation t u).shells _ _

section Dipole

/-! Here dipole number `a` belongs to the charge `t`. -/

variable (e : a / up_spins = t)
include e

theorem solved (ht : t < up_shells) : IsMild a ∧ up_charge_length t = up_dipole_length a := by
  subst e
  --> ht : a / up_spins < up_shells  ⊢ IsMild a ∧ up_charge_length (a / up_spins) = up_dipole_length a
  exact ⟨h.mild a (lt_up_dipoles.2 ht), up_charge_length_shell ht⟩

theorem ownEntry_eq (hA : HasLength A (up_charge_length t)) :
    ownEntry (seasOf a 0) seriesFun A = anyEntry a := by
  obtain ⟨rfl, g, rfl⟩ := And.intro e hA
  --> e : a / up_spins = a / up_spins;  g : RigidMotion
  --> hA : HasLength (dipole g (up_charge_length (a / up_spins))) (up_charge_length (a / up_spins))
  --> ⊢ ownEntry (↑(seasOf a 0)) seriesFun (dipole g (up_charge_length (a / up_spins))) = anyEntry a
  exact ownEntry_motion h.strips g _

theorem hasHole (hA : HasLength A (up_charge_length t)) :
    HasHole (seasOf a 0) seriesFun A (up_any_inverse a) (up_any_entry a) (up_any_dressing a) := by
  obtain ⟨rfl, g, rfl⟩ := And.intro e hA
  --> e : a / up_spins = a / up_spins;  g : RigidMotion
  --> hA : HasLength (dipole g (up_charge_length (a / up_spins))) (up_charge_length (a / up_spins))
  --> ⊢ HasHole (seasOf a 0) seriesFun (dipole g (up_charge_length (a / up_spins))) (up_any_inverse a) (up_any_entry a) (up_any_dressing a)
  refine .motion ?_ (h.isPairState.central 0 three_pos) g
  --> ⊢ HasHole (seasOf a 0) seriesFun (upright (up_charge_length (a / up_spins))) (up_any_inverse a) (up_any_entry a) (up_any_dressing a)
  unfold up_any_dressing up_any_entry up_any_inverse
  --> ⊢ HasHole (seasOf a 0) seriesFun … (if a < up_dipoles then up_solved_inverse a else up_unsolved (a % up_spins) (up_any_length a) 0) (if a < up_dipoles then up_solved_entry a else up_unsolved (a % up_spins) (up_any_length a) 1) (if a < up_dipoles then up_solved_dressing a else if a < up_dipoles then up_solved_inverse a else up_unsolved (a % up_spins) (up_any_length a) 0)
  split_ifs with ha
  --> ha : a < up_dipoles
  --> ⊢ HasHole (seasOf a 0) seriesFun … (up_solved_inverse a) (up_solved_entry a) (up_solved_dressing a)
  · exact up_charge_length_shell (lt_up_dipoles.1 ha) ▸ (h.mild a ha).hole
  --> ha : ¬a < up_dipoles
  --> ⊢ HasHole (seasOf a 0) seriesFun … (up_unsolved (a % up_spins) (up_any_length a) 0) (up_unsolved (a % up_spins) (up_any_length a) 1) (up_unsolved (a % up_spins) (up_any_length a) 0)
  nth_rw 1 [← a.div_add_mod' up_spins, seasOf_add]
  --> ⊢ HasHole (seasOf (a % up_spins) 0) seriesFun … … … …
  exact hasHole_unsolved h.strips h.mild ..

end Dipole

theorem norm_entry_le (a : ℕ) : ‖anyEntry a‖ ≤ up_any_entry a := (h.hasHole rfl ⟨1, rfl⟩).entry

theorem reduced_eq (hA : HasLength A (up_charge_length t)) (hB : HasLength B (up_charge_length u)) :
    reduced t u A B = shellGridded seriesFun t u A B := sum_congr rfl fun p hp => by
  --> ⊢ spinReduced (up_first t p) (up_second u p) (p % 2) A B = spinGridded seriesFun (up_first t p) (up_second u p) (p % 2) A B
  obtain ⟨spin, e, e'⟩ := pair_spec (mem_range.1 hp) t u
  --> spin : RelativeSpin (seasOf (up_first t p)) (seasOf (up_second u p)) (p % 2)
  --> e : up_first t p / up_spins = t;  e' : up_second u p / up_spins = u
  rw [spinGridded, gridded, residual, ← spin.own, h.ownEntry_eq e hA, h.ownEntry_eq e' hB,
    spinReduced]

theorem chargeResidual_eq (t u : ℕ) (n n' : Dir) (r : Space) :
    chargeResidual t u (n, n') r = shellGridded seriesFun t u
      ((r, r) + centred (up_charge_length t • n)) (centred (up_charge_length u • n')) :=
  h.reduced_eq (hasLength_shift n.norm r) (hasLength_centred n'.norm)

/-- A pointwise bound on the integrand of the grid. -/
theorem norm_le (ha : a < up_shells) (hb : b < up_shells) (n n' : Dir) (r : Space) :
    ‖chargeResidual a b (n, n') r‖ ≤ up_shells_bound a b := by
  rw [h.chargeResidual_eq]
  --> ⊢ ‖shellGridded seriesFun a b ((r, r) + centred (up_charge_length a • ↑n)) (centred (up_charge_length b • ↑n'))‖ ≤ up_shells_bound a b
  refine norm_sum_le_of_le _ fun p hp => ?_
  --> p : ℕ;  hp : p ∈ range up_spin_pairs
  --> ⊢ ‖spinGridded seriesFun (up_first a p) (up_second b p) (p % 2) … …‖ ≤ (fun a b s => up_free_square a * up_free_square b + up_any_entry a * up_any_entry b + |up_several_weight a b| * up_several_size a b s) (up_first a p) (up_second b p) (p % 2)
  obtain ⟨spin, e, e'⟩ := pair_spec (mem_range.1 hp) a b
  --> spin : RelativeSpin (seasOf (up_first a p)) (seasOf (up_second b p)) (p % 2)
  --> e : up_first a p / up_spins = a;  e' : up_second b p / up_spins = b
  obtain ⟨⟨mild, length⟩, mild', length'⟩ := And.intro (h.solved e ha) (h.solved e' hb)
  --> mild : IsMild (up_first a p);  length : up_charge_length a = up_dipole_length (up_first a p)
  --> mild' : IsMild (up_second b p);  length' : up_charge_length b = up_dipole_length (up_second b p)
  have key := norm_residual_le h.strips h.noise (h.hasHole e (hasLength_shift n.norm r))
    (spin.own ▸ h.hasHole e' (hasLength_centred n'.norm)) spin.lt
  --> key : ‖residual (seasOf (up_first a p)) seriesFun (p % 2) ((r, r) + centred (up_charge_length a • ↑n)) (centred (up_charge_length b • ↑n'))‖ ≤ ↑(seasOf (up_first a p) 0) ^ 3 * ↑(seasOf (up_first a p) (p % 2)) ^ 3 + up_any_entry (up_first a p) * up_any_entry (up_second b p)
  rw [← spin.own, ← up_filling_eq, ← up_filling_eq] at key
  --> key : … ≤ up_filling (up_sea_of (2 * up_first a p + 0)) * up_filling (up_sea_of (2 * up_second b p + 0)) + …
  refine norm_add_le_of_le key (norm_mul_le_of_le (Complex.norm_real _).le ?_)
  --> ⊢ ‖several (seasOf (up_first a p)) seriesFun (up_dipole_length (up_first a p)) (up_dipole_length (up_second b p)) (p % 2) … …‖ ≤ up_several_size (up_first a p) (up_second b p) (p % 2)
  rw [length, length']
  --> ⊢ ‖several (seasOf (up_first a p)) seriesFun (up_dipole_length (up_first a p)) (up_dipole_length (up_second b p)) (p % 2) ((r, r) + centred (up_dipole_length (up_first a p) • ↑n)) (centred (up_dipole_length (up_second b p) • ↑n'))‖ ≤ …
  exact (factors_several h.strips h.noise mild mild' spin (by fun_prop) measurable_const
    (hasLength_shift n.norm) fun _ => hasLength_centred n'.norm).1.norm_le r 0

/-- The `L²` norm of the integrand of the grid, outside a ball. -/
theorem normLe (t u : ℕ) (n n' : Dir) {gap : ℕ} {X : ℝ}
    (hX : gap = 0 ∨ gap + (|up_charge_length t| / 2 + |up_charge_length u| / 2) ≤ X) :
    NormLe (volume.restrict (Metric.ball 0 X)ᶜ) (chargeResidual t u (n, n'))
      (up_charge_decay t u gap) := by
  suffices key : FallsOff (‖chargeResidual t u (n, n') ·‖) _ (up_charge_decay t u) from
    (OuterNormLe.normLe (hX.elim (· ▸ key.whole.mono_measure Measure.restrict_le_self) key.outside)
      ((h.isFamily t u).integrable _).1.restrict).casesOn .mk
  --> ⊢ FallsOff (fun x => ‖chargeResidual t u (↑n, ↑n') x‖) (|up_charge_length t| / 2 + |up_charge_length u| / 2) (up_charge_decay t u)
  simp only [h.chargeResidual_eq]
  --> ⊢ FallsOff (fun x => ‖shellGridded seriesFun t u ((x, x) + centred (up_charge_length t • ↑n)) (centred (up_charge_length u • ↑n'))‖) … (up_charge_decay t u)
  refine fun gap => outerNormLe_spins fun p hp => ?_
  --> hX : gap✝ = 0 ∨ ↑gap✝ + (|up_charge_length t| / 2 + |up_charge_length u| / 2) ≤ X;  p : ℕ
  --> hp : p < up_spin_pairs  ⊢ (long)
  obtain ⟨spin, e, e'⟩ := pair_spec hp t u
  --> spin : RelativeSpin (seasOf (up_first t p)) (seasOf (up_second u p)) (p % 2)
  --> e : up_first t p / up_spins = t;  e' : up_second u p / up_spins = u  ⊢ (long)
  have key := decays_residual h.strips h.noise (h.hasHole e (hasLength_centred n.norm))
    (spin.own ▸ h.hasHole e' (hasLength_centred n'.norm)) spin.lt (fits_centred _ n)
    (fits_centred _ n') gap
  simp only [spinGridded, gridded, up_any_length, e, e']
  split_ifs with solved
  swap
  --> solved : ¬max (up_first t p) (up_second u p) < up_dipoles  ⊢ (long)
  · simp only [up_several_weight, ite_eq_right solved, Complex.ofReal_zero, zero_mul, add_zero]
    exact key
  --> solved : max (up_first t p) (up_second u p) < up_dipoles  ⊢ (long)
  rw [max_lt_iff, lt_up_dipoles, lt_up_dipoles, e, e'] at solved
  --> solved : t < up_shells ∧ u < up_shells  ⊢ (long)
  obtain ⟨⟨mild, length⟩, mild', length'⟩ := solved.imp (h.solved e) (h.solved e')
  --> mild : IsMild (up_first t p);  length : up_charge_length t = up_dipole_length (up_first t p)
  --> mild' : IsMild (up_second u p);  length' : up_charge_length u = up_dipole_length (up_second u p)
  --> ⊢ (long)
  rw [length, length'] at key ⊢
  exact (key.add ((decays_several h.strips h.noise mild mild'
    (hasLength_shift n.norm) (hasLength_centred n'.norm) (fits_centred _ n)
    (fits_centred _ n') spin gap).const_mul (abs_nonneg _))).of_le fun _ =>
      norm_add_le_of_le le_rfl (norm_mul_le_of_le (Complex.norm_real _).le le_rfl)

/-- For two solved shells the disconnected terms cancel, and need not be continued. -/
theorem prolongs (ha : a < up_shells) (hb : b < up_shells) :
    ∃ F, Prolongs F (reduced a b)
      (HasLength · (up_charge_length a) ∧ HasLength · (up_charge_length b))
      (up_extra_growth a b) := by
  have H := h.strips
  --> H : StripChecks
  refine ⟨fun A B => joined (fun p => anyEntry (up_first a p) * anyEntry (up_second b p)) A B +
      ∑ p ∈ range up_spin_pairs, up_several_weight (up_first a p) (up_second b p) *
        complexSeveral (up_first a p) (up_second b p) (p % 2) A B,
    (differentiable_joined H).add
      (.fun_sum fun _ _ => (differentiable_complexSeveral H (by omega)).const_mul _),
    fun ⟨hA, hB⟩ => ?_, fun hi hA hB => ?_⟩
  --> A✝ B✝ : Dipole;  x✝ : HasLength A✝ (up_charge_length a) ∧ HasLength B✝ (up_charge_length b)
  --> hA : HasLength A✝ (up_charge_length a);  hB : HasLength B✝ (up_charge_length b)
  --> ⊢ joined (fun p => anyEntry (up_first a p) * anyEntry (up_second b p)) (ofDipole A✝) (ofDipole B✝) + ∑ p ∈ range up_spin_pairs, ↑(up_several_weight (up_first a p) (up_second b p)) * complexSeveral (up_first a p) (up_second b p) (p % 2) (ofDipole A✝) (ofDipole B✝) = reduced a b A✝ B✝
  · rw [h.reduced_eq hA hB, joined, ← sum_add_distrib]
    --> ⊢ ∑ x ∈ range up_spin_pairs, (jointPart (seasOf (x / 2)) seriesExt (x % 2) (anyEntry (up_first a x) * anyEntry (up_second b x)) (ofDipole A✝) (ofDipole B✝) + ↑(up_several_weight (up_first a x) (up_second b x)) * complexSeveral (up_first a x) (up_second b x) (x % 2) (ofDipole A✝) (ofDipole B✝)) = shellGridded seriesFun a b A✝ B✝
    refine sum_congr rfl fun p hp => ?_
    --> p : ℕ;  hp : p ∈ range up_spin_pairs
    --> ⊢ jointPart (seasOf (p / 2)) seriesExt (p % 2) (anyEntry (up_first a p) * anyEntry (up_second b p)) (ofDipole A✝) (ofDipole B✝) + ↑(up_several_weight (up_first a p) (up_second b p)) * complexSeveral (up_first a p) (up_second b p) (p % 2) (ofDipole A✝) (ofDipole B✝) = spinGridded seriesFun (up_first a p) (up_second b p) (p % 2) A✝ B✝
    obtain ⟨spin, e, e'⟩ := pair_spec (mem_range.1 hp) a b
    --> spin : RelativeSpin (seasOf (up_first a p)) (seasOf (up_second b p)) (p % 2)
    --> e : up_first a p / up_spins = a;  e' : up_second b p / up_spins = b
    obtain ⟨⟨mild, length⟩, mild', length'⟩ := And.intro (h.solved e ha) (h.solved e' hb)
    --> mild : IsMild (up_first a p);  length : up_charge_length a = up_dipole_length (up_first a p)
    --> mild' : IsMild (up_second b p);  length' : up_charge_length b = up_dipole_length (up_second b p)
    rw [← h.ownEntry_eq e hA, ← h.ownEntry_eq e' hB, spin.own, ← seasOf_first a,
      jointPart_ofDipole H spin.lt,
      complexSeveral_ofDipole H mild mild' spin (length ▸ hA) (length' ▸ hB), spinGridded, gridded]
  --> A✝ B✝ : ComplexEnds;  hi : i✝ < up_strips;  hA : EndsInStrip (up_strip_width i✝ 0) A✝
  --> hB : EndsInStrip (up_strip_width i✝ 1) B✝
  --> ⊢ 0 ≤ up_extra_growth a b i✝ ∧ ‖joined (fun p => anyEntry (up_first a p) * anyEntry (up_second b p)) A✝ B✝ + ∑ p ∈ range up_spin_pairs, ↑(up_several_weight (up_first a p) (up_second b p)) * complexSeveral (up_first a p) (up_second b p) (p % 2) A✝ B✝‖ ≤ contactBound i✝ A✝ B✝ + up_extra_growth a b i✝
  have entry (a b) := norm_mul_le_of_le (h.norm_entry_le a) (h.norm_entry_le b)
  --> entry : ∀ (a b : ℕ), ‖anyEntry a * anyEntry b‖ ≤ up_any_entry a * up_any_entry b
  have several {p} (hp : p < up_spin_pairs) :=
    norm_complexSeveral_le H h.noise (h.solved (pair_spec hp a b).2.1 ha).1
      (h.solved (pair_spec hp a b).2.2 hb).1 hp (seasOf_first ..) (seasOf_second ..) hi hA hB
  --> several : ∀ {p : ℕ}, p < up_spin_pairs → ‖complexSeveral (up_first a p) (up_second b p) (p % 2) A✝ B✝‖ ≤ up_several_growth i✝ p (up_first a p) (up_second b p)
  simp only [up_extra_growth]
  refine ⟨sum_nonneg fun p hp => by
    --> p : ℕ;  hp : p ∈ range up_spin_pairs
    --> ⊢ 0 ≤ up_strip_factor i✝ p * (up_any_entry (up_first a p) * up_any_entry (up_second b p)) + |up_several_weight (up_first a p) (up_second b p)| * up_several_growth i✝ p (up_first a p) (up_second b p)
    grw [up_strip_factor, ← entry, ← several (mem_range.1 hp)]; positivity, ?_⟩
  --> ⊢ … ≤ contactBound i✝ A✝ B✝ + ∑ x ∈ range up_spin_pairs, (up_strip_factor i✝ x * (up_any_entry (up_first a x) * up_any_entry (up_second b x)) + |up_several_weight (up_first a x) (up_second b x)| * up_several_growth i✝ x (up_first a x) (up_second b x))
  rw [sum_add_distrib, ← add_assoc]
  --> ⊢ … ≤ contactBound i✝ A✝ B✝ + ∑ x ∈ range up_spin_pairs, … + ∑ x ∈ range up_spin_pairs, …
  exact norm_add_le_of_le (norm_joined_le H h.noise hi hA hB fun _ _ => entry ..)
    (norm_sum_le_of_le _ fun p hp =>
      norm_mul_le_of_le (Complex.norm_real _).le (several (mem_range.1 hp)))

theorem hasWaveTable (ha : a < up_shells) :
    HasWaveTable (h.charge a) up_charge_step up_charge_count up_charge_degrees (up_charge_wave a)
      (up_charge_rest a) (up_charge_size a) (up_charge_error a) := by
  have w (j hj) := up_charge_number_eq (j := j) hj ▸ h.hasWaves ha (Nat.lt_add_right _ hj)
  --> w : ∀ j < up_charge_count, HasWaves ((⋯.charge a).profile (midNode up_charge_step j)) up_charge_degrees (fun x => ↑(up_charge_wave a j x)) (up_charge_rest a j) (up_charge_error a j)
  exact ⟨h.sizes a, w,
    fun L hL j hj => by simpa [up_charge_size, up_post_size, ha, hj] using (w j hj).normLe_sum hL⟩

/-- The energy of the residual of two charges. -/
noncomputable def residualEnergy (t u : ℕ) : ℂ :=
  coupling (h.charge t) (h.charge u) (chargeResidual t u)

/-- A pair of lengths that gets no grid is bounded as a whole. -/
theorem norm_dropped_le (ha : a ≠ up_shells) (b : ℕ) : ‖h.residualEnergy a b‖ ≤ up_dropped a b := by
  simp only [up_dropped, sum_eq_zero_iff, mem_range, up_not_lone, zero_ne_one.ite_eq_left_iff,
    max_lt_iff]
  --> ⊢ ‖h.residualEnergy a b‖ ≤ up_reach_norm a b 0 * if ∀ i < up_spin_pairs, (up_first a i < up_dipoles ∧ up_second b i < up_dipoles) ∧ up_several_weight (up_first a i) (up_second b i) = 0 ∧ up_strongest (up_first a i) + up_strongest (up_second b i) < 1 then min (up_charge_decay a b 0) (∑ p ∈ range up_spin_pairs, up_rms_residual (up_first a p) (up_second b p) (p % 2)) else up_charge_decay a b 0
  have reach := h.rmsReach ha b
  --> reach : RmsReach (⋯.charge a) (⋯.charge b) (up_reach_norm a b 0)
  have largest := reach.reach (X := 0) (h.isFamily a b)
    (fun n n' => by simpa using h.normLe a b n n' (X := 0) (.inl rfl)) (by simp [not_lt_of_ge])
  --> largest : ‖coupling (⋯.charge a) (⋯.charge b) (chargeResidual a b)‖ ≤ up_reach_norm a b 0 * up_charge_decay a b 0
  split_ifs with solved
  swap; /-> solved : ¬∀ i < up_spin_pairs, (up_first a i < up_dipoles ∧ up_second b i < up_dipoles) ∧ up_several_weight (up_first a i) (up_second b i) = 0 ∧ up_strongest (up_first a i) + up_strongest (up_second b i) < 1  ⊢ ‖h.residualEnergy a b‖ ≤ up_reach_norm a b 0 * up_charge_decay a b 0 -/ · exact largest
  --> solved : ∀ i < up_spin_pairs, (up_first a i < up_dipoles ∧ up_second b i < up_dipoles) ∧ up_several_weight (up_first a i) (up_second b i) = 0 ∧ up_strongest (up_first a i) + up_strongest (up_second b i) < 1
  --> ⊢ ‖h.residualEnergy a b‖ ≤ up_reach_norm a b 0 * …
  refine min_rec' (_ ≤ _ * ·) largest
    (RmsLe.norm_coupling_le ?_ reach (h.isCorrelation a b) (h.reduced_motion a b))
  --> ⊢ RmsLe (fun m => ‖reduced a b (dipole m (up_charge_length a)) (upright (up_charge_length b))‖) …
  simp only [h.reduced_eq (B := upright _) ⟨_, rfl⟩ ⟨1, rfl⟩]
  --> ⊢ RmsLe (fun m => ‖shellGridded seriesFun a b (dipole m (up_charge_length a)) (upright (up_charge_length b))‖) …
  refine .spins fun p hp => ?_
  --> p : ℕ;  hp : p < up_spin_pairs
  --> ⊢ RmsLe (fun x => ‖spinGridded seriesFun (up_first a p) (up_second b p) (p % 2) (dipole x (up_charge_length a)) (upright (up_charge_length b))‖) (up_rms_residual (up_first a p) (up_second b p) (p % 2))
  obtain ⟨⟨⟨ha, hb⟩, weight, lt⟩, spin, e, e'⟩ := And.intro (solved p hp) (pair_spec hp a b)
  --> ha : up_first a p < up_dipoles;  hb : up_second b p < up_dipoles
  --> weight : up_several_weight (up_first a p) (up_second b p) = 0
  --> lt : up_strongest (up_first a p) + up_strongest (up_second b p) < 1
  --> spin : RelativeSpin (seasOf (up_first a p)) (seasOf (up_second b p)) (p % 2)
  --> e : up_first a p / up_spins = a;  e' : up_second b p / up_spins = b
  rw [(h.solved e (e ▸ lt_up_dipoles.1 ha)).2, (h.solved e' (e' ▸ lt_up_dipoles.1 hb)).2]
  --> ⊢ RmsLe (fun x => ‖spinGridded seriesFun (up_first a p) (up_second b p) (p % 2) (dipole x (up_dipole_length (up_first a p))) (upright (up_dipole_length (up_second b p)))‖) …
  simpa [spinGridded, gridded, weight] using rms_residual h.strips h.noise (h.mild _ ha)
    (h.mild _ hb) spin (h.layers _ ha) (h.layers _ hb) lt

theorem residualEnergy_comm (t u : ℕ) : h.residualEnergy t u = h.residualEnergy u t := by
  rw [residualEnergy, chargeResidual, (h.isCorrelation t u).coupling_comm]
  --> ⊢ coupling (⋯.charge u) (⋯.charge t) (onShells (fun A B => reduced t u B A) (up_charge_length u) (up_charge_length t)) = h.residualEnergy u t
  refine congrArg (fun Γ => coupling _ _ (onShells Γ _ _))
    (funext₂ fun A B => .trans (sum_congr rfl fun p hp => ?_) (sum_swapPair _))
  --> A B : Dipole;  p : ℕ;  hp : p ∈ range up_spin_pairs
  --> ⊢ spinReduced (up_first t p) (up_second u p) (p % 2) B A = spinReduced (up_first u (swapPair p)) (up_second t (swapPair p)) (swapPair p % 2) A B
  rw [mem_range] at hp
  --> hp : p < up_spin_pairs
  obtain ⟨hJ, spin, -⟩ := And.intro h.isPairState.central (pair_spec hp t u)
  --> hJ : ∀ s < 3, IsCentral (seriesFun s)
  --> spin : RelativeSpin (seasOf (up_first t p)) (seasOf (up_second u p)) (p % 2)
  simp only [up_first_swapPair hp, swapPair_mod, spinReduced, spinConnected_symm B A hJ spin,
    several_comm hJ spin, up_several_weight, max_comm, min_comm, mul_comm (anyEntry (up_first ..))]

/-- What the window `w` leaves out of the energy of two charges with a known reach. -/
theorem norm_outside_le {ρ : Charge} (hρ : ρ.Bdd) (hw : IsWindowOf w a b)
    (hn : up_window_count w ≠ 0) (part : ℕ)
    (reach : ∀ i : ℕ,
      Reach ρ (h.charge b) i (if part = 0 then up_coulomb_norm a b i else up_blurring_norm a b i)) :
    ‖coupling ρ (h.charge b) (chargeResidual a b) -
        coupling ρ (h.charge b) fun p r => up_window w ‖r‖ * chargeResidual a b p r‖ ≤
      up_window_outside w part := by
  obtain ⟨hw, rfl, rfl⟩ := hw
  --> hw : w < up_windows
  --> reach : ∀ (i : ℕ), Reach ρ (⋯.charge (up_window_shell w 1)) (↑i) (if part = 0 then up_coulomb_norm (up_window_shell w 0) (up_window_shell w 1) i else up_blurring_norm (up_window_shell w 0) (up_window_shell w 1) i)
  --> ⊢ ‖coupling ρ (⋯.charge (up_window_shell w 1)) (chargeResidual (up_window_shell w 0) (up_window_shell w 1)) - coupling ρ (⋯.charge (up_window_shell w 1)) fun p r => ↑(up_window w ‖r‖) * chargeResidual (up_window_shell w 0) (up_window_shell w 1) p r‖ ≤ up_window_outside w part
  obtain ⟨-, -, covers, -, span, -⟩ := (h.windows w hw).resolve_left hn
  --> covers : up_window_covers w w = 1
  --> span : up_length (up_window_shell w 0) + up_length (up_window_shell w 1) < 2 * ↑(up_window_span w)
  have lt := up_window_shell_lt hw
  --> lt : ∀ (s : ℕ), up_window_shell w s < up_shells
  have key := norm_coupling_sub_flatTop (N := up_window_degree w) (of_covers covers).2.1 hρ
    (h.isCharge _).bdd (h.isFamily (up_window_shell w 0) (up_window_shell w 1)) reach
    (fun i n n' => h.normLe _ _ n n' (gap := i - up_window_span w)
      ((le_total _ _).imp Nat.sub_eq_zero_of_le fun hi => by
        --> i : ℕ;  n n' : Dir;  hi : up_window_span w ≤ i
        --> ⊢ ↑(i - up_window_span w) + (|up_charge_length (up_window_shell w 0)| / 2 + |up_charge_length (up_window_shell w 1)| / 2) ≤ ↑i
        simp only [Nat.cast_sub hi, up_charge_length_shell (lt _), abs_of_pos (h.lengths _ (lt _))]
        --> ⊢ ↑i - ↑(up_window_span w) + (up_length (up_window_shell w 0) / 2 + up_length (up_window_shell w 1) / 2) ≤ ↑i
        linarith only [span])) (up_window_layers w)
  rwa [← up_window_eq] at key

/-- The rules and the cuts of the window `w`, applied under the window `u`. -/
theorem norm_inside_le (hw : IsWindowOf w a b) (hn : up_window_count w ≠ 0)
    (covers : up_window_covers w u = 1) :
    ‖coupling ((h.charge a).blur (up_zone_blur (w % 2))) ((h.charge b).blur (up_zone_blur (w % 2)))
          (fun p r => up_window u ‖r‖ * chargeResidual a b p r) -
        ∑ i ∈ range (up_window_count w),
          (4 * π * up_window_step w * up_mid (up_window_step w) i ^ 2 *
            up_window u (up_mid (up_window_step w) i) : ℝ) * windowMean w i‖ ≤
      up_window_inside w u := by
  obtain ⟨hw, rfl, rfl⟩ := hw
  --> hw : w < up_windows
  --> ⊢ ‖(coupling (Charge.blur (up_zone_blur (w % 2)) (⋯.charge (up_window_shell w 0))) (Charge.blur (up_zone_blur (w % 2)) (⋯.charge (up_window_shell w 1))) fun p r => ↑(up_window u ‖r‖) * chargeResidual (up_window_shell w 0) (up_window_shell w 1) p r) - …‖ ≤ up_window_inside w u
  obtain ⟨hc, -, -, -, span, hY, strip, side⟩ := (h.windows w hw).resolve_left hn
  --> hc : 0 < up_window_step w
  --> span : up_length (up_window_shell w 0) + up_length (up_window_shell w 1) < 2 * ↑(up_window_span w)
  --> hY : 0 < up_window_tube w;  strip : ∀ k < 3, up_window_strip w k < up_strips
  --> side : ∀ s < 2, 0 < up_strip_width (up_window_strip w s) s ∧ up_window_cut w s < up_cuts ∧ up_cut_shell (up_window_cut w s) = up_window_shell w s ∧ up_cut_zone (up_window_cut w s) = w % 2
  obtain ⟨-, hα, hv, edge⟩ := of_covers covers
  --> hα : 0 < up_window_rate u;  hv : 0 < up_window_tilt u
  --> edge : ↑(up_window_degree u) + 1 < up_window_rate u * (up_window_step w * ↑(up_window_count w)) ^ 2
  obtain ⟨⟨y, v, e, z⟩, y', v', e', -⟩ := And.intro (side 0 two_pos) (side 1 one_lt_two)
  --> y : 0 < up_strip_width (up_window_strip w 0) 0;  v : up_window_cut w 0 < up_cuts
  --> e : up_cut_shell (up_window_cut w 0) = up_window_shell w 0
  --> z : up_cut_zone (up_window_cut w 0) = w % 2;  y' : 0 < up_strip_width (up_window_strip w 1) 1
  --> v' : up_window_cut w 1 < up_cuts;  e' : up_cut_shell (up_window_cut w 1) = up_window_shell w 1
  have lt := up_window_shell_lt hw
  --> lt : ∀ (s : ℕ), up_window_shell w s < up_shells
  have len (s) := up_charge_length_shell (lt s)
  --> len : ∀ (s : ℕ), up_charge_length (up_window_shell w s) = up_length (up_window_shell w s)
  have pos (s) := (h.lengths _ (lt s)).trans_eq (len s).symm
  --> pos : ∀ (s : ℕ), 0 < up_charge_length (up_window_shell w s)
  have hβ : 0 ≤ up_zone_blur (w % 2) := ite_nonneg h.zones.1.le le_rfl
  have vertex (s) := (h.hasWaveTable (lt s)).blur (s := w % 2) (K' := up_zone_count (w % 2)) hβ
    (Nat.mul_div_cancel'
      (by obtain e | e := w.mod_two_eq_zero_or_one <;> simp [e, Nat.dvd_of_mod_eq_zero h.zones.2]))
  -- The windowed residual is analytic in the distance and in both axes, as the rules need.
  obtain ⟨F, P⟩ := h.prolongs (lt 0) (lt 1)
  --> F : ComplexEnds → ComplexEnds → ℂ
  --> P : Prolongs F (reduced (up_window_shell w 0) (up_window_shell w 1)) (fun x1 x2 => HasLength x1 (up_charge_length (up_window_shell w 0)) ∧ HasLength x2 (up_charge_length (up_window_shell w 1))) (up_extra_growth (up_window_shell w 0) (up_window_shell w 1))
  have hΔ : 0 < up_zone_step (w % 2) := mul_pos (by positivity) h.rule.1
  have tube := P.tube (ℓ := up_window_span w) h.strips (strip 2 (by decide)) (h.isCorrelation _ _)
    hY (by rw [abs_of_pos (pos 0), abs_of_pos (pos 1), len, len]; /-> ⊢ up_length (up_window_shell w 0) + up_length (up_window_shell w 1) ≤ 2 * ↑(up_window_span w) -/ exact span.le)
  have turns (k hk) := P.turns (v := 1 / (4 * up_window_degree u + 1)) h.strips (strip k hk) hα
    (by positivity) (up_window_degree u)
  obtain ⟨T, layers⟩ := And.intro (tube .up .up) (3 * up_window_layers u).add_one_pos
  --> layers : 0 < 3 * up_window_layers u + 1
  have key := norm_coupling_sub_blocks ((h.isCharge _).blur hβ) ((h.isCharge _).blur hβ) (vertex 0)
    (vertex 1) (h.cuts _ v) (h.cuts _ v') hΔ ((h.isFamily _ _).mul (isBdd_flatTop hα))
    (tube · · |>.tube hα) T.continuous_mul (T.shellsLe hα one_half_pos layers)
    (fun x => (T.le_gaussian hα hv _ (norm_nonneg x)).2) (T.moments hα hv _)
    (tube · · |>.damped hα one_half_pos layers
      ⟨lt_min (c := up_zone_step (w % 2) ^ 2 / 14) (flatRate_pos hα one_half_pos) (by positivity),
        min_le_left ..⟩)
    ((turns 0 three_pos).1 y (pos 0)) ((turns 1 (by decide)).2 y' (pos 1)) hc hn.pos
    (lt_flatSlope (by positivity) edge) (up_window_fade w) fun m m' r hr =>
      norm_flatTop_mul_le hα (by positivity) hr (h.norm_le (lt 0) (lt 1) m m' r)
  simp only [windowMean, cutEnergy, e, e', z, up_window_inside, up_window_errors,
    up_window_degrees_eq, Complex.ofReal_mul _ (up_window ..), mul_assoc _ (up_window u _ : ℂ)]
  simp only [flatBound, ← up_tube_gain_eq, ← up_window_eq, ← up_flat_volume_eq, len,
    blockMean_mul (midNode_pos hc _)] at key
  exact key

/-- The two zones of a pair. -/
theorem norm_sub_zones_le (far : IsWindowOf w a b) (near : IsWindowOf (w + 1) a b)
    (even : w % 2 = 0) (hn : up_window_count (w + 1) ≠ 0) :
    ‖h.residualEnergy a b - (windowSum w + windowSum (w + 1))‖ ≤ up_zones_loss w := by
  have whole {w} (hw : IsWindowOf w a b) (hn) := h.norm_outside_le (h.isCharge a).bdd hw hn 0
    (h.reach (far.first ▸ up_window_shell_lt far.lt 0).ne b)
  --> whole : ∀ {w : ℕ}, IsWindowOf w a b → up_window_count w ≠ 0 → ‖coupling (⋯.charge a) (⋯.charge b) (chargeResidual a b) - coupling (⋯.charge a) (⋯.charge b) fun p r => ↑(up_window w ‖r‖) * chargeResidual a b p r‖ ≤ up_window_outside w 0
  have covers := ((h.windows _ near.lt).resolve_left hn).2.2.1
  --> covers : up_window_covers (w + 1) (w + 1) = 1
  have inner := h.norm_inside_le near hn covers
  --> inner : ‖(coupling (Charge.blur (up_zone_blur ((w + 1) % 2)) (⋯.charge a)) (Charge.blur (up_zone_blur ((w + 1) % 2)) (⋯.charge b)) fun p r => ↑(up_window (w + 1) ‖r‖) * chargeResidual a b p r) - ∑ i ∈ range (up_window_count (w + 1)), ↑(4 * π * up_window_step (w + 1) * up_mid (up_window_step (w + 1)) i ^ 2 * up_window (w + 1) (up_mid (up_window_step (w + 1)) i)) * windowMean (w + 1) i‖ ≤ up_window_inside (w + 1) (w + 1)
  have odd : (w + 1) % 2 ≠ 0 := by omega
  simp +unfoldPartialApp only [up_zone_blur, ite_eq_right odd, Charge.blur, gaussian_zero,
    Complex.ofReal_one, one_mul] at inner
  --> inner : ‖(coupling (fun n q => ⋯.charge a n q) (fun n q => ⋯.charge b n q) …) - …‖ ≤ up_window_inside (w + 1) (w + 1)
  simp only [up_zones_loss, residualEnergy, windowSum, up_window_weight, ite_eq_right odd,
    ite_eq_left even, sub_zero, mul_sub, Complex.ofReal_sub, sub_mul, sum_sub_distrib]
  split_ifs with used
  --> used : up_window_count w = 0  ⊢ (long)
  · refine (congrArg norm ?_).trans_le (norm_add_le_of_le inner (whole near hn))
    simp [used]
  -- The far zone sees only blurred charges. What the blur removes has a short range.
  --> used : ¬up_window_count w = 0  ⊢ (long)
  have hβ := mul_pos two_pos h.zones.1
  --> hβ : 0 < 2 * up_far_blur  ⊢ (long)
  have short {w} (hw : IsWindowOf w a b) (hn) :=
    h.norm_outside_le (ρ := h.charge a - (h.charge a).blur _)
      ((h.isCharge a).bdd.sub ((h.isCharge a).blur hβ.le).bdd) hw hn 1 (by
        --> far : IsWindowOf w✝ a b;  near : IsWindowOf (w✝ + 1) a b;  even : w✝ % 2 = 0
        --> hn✝ : up_window_count (w✝ + 1) ≠ 0;  covers : up_window_covers (w✝ + 1) (w✝ + 1) = 1
        --> odd : (w✝ + 1) % 2 ≠ 0
        --> inner : ‖(coupling (fun n q => ⋯.charge a n q) (fun n q => ⋯.charge b n q) fun p r => ↑(up_window (w✝ + 1) ‖r‖) * chargeResidual a b p r) - ∑ i ∈ range (up_window_count (w✝ + 1)), ↑(4 * π * up_window_step (w✝ + 1) * up_mid (up_window_step (w✝ + 1)) i ^ 2 * up_window (w✝ + 1) (up_mid (up_window_step (w✝ + 1)) i)) * windowMean (w✝ + 1) i‖ ≤ up_window_inside (w✝ + 1) (w✝ + 1)
        --> used : ¬up_window_count w✝ = 0;  hw : IsWindowOf w a b;  hn : up_window_count w ≠ 0
        --> ⊢ ∀ (i : ℕ), Reach (⋯.charge a - Charge.blur (2 * up_far_blur) (⋯.charge a)) (⋯.charge b) (↑i) (if 1 = 0 then up_coulomb_norm a b i else up_blurring_norm a b i)
        simp only [up_blurring_norm, up_tube_gain_eq]
        --> ⊢ ∀ (i : ℕ), Reach … (⋯.charge b) (↑i) (if 1 = 0 then up_coulomb_norm a b i else (if i = 0 then 1 else √(tubeGain (2 * (2 * up_theta_tube) * ↑i))) * ((4 + rexp (2 * up_far_blur * (2 * up_theta_tube) ^ 2)) / 5 * (up_charge_peak a * up_charge_peak b)) * (16 * π * √(up_bell_mass 2) / √((2 * π) ^ 3) * √√(2 * up_far_blur)))
        exact (h.isCharge a).reach_sub_blur (h.isCharge b) hβ)
  --> short : ∀ {w : ℕ}, IsWindowOf w a b → up_window_count w ≠ 0 → ‖coupling (⋯.charge a - Charge.blur (2 * up_far_blur) (⋯.charge a)) (⋯.charge b) (chargeResidual a b) - coupling (⋯.charge a - Charge.blur (2 * up_far_blur) (⋯.charge a)) (⋯.charge b) fun p r => ↑(up_window w ‖r‖) * chargeResidual a b p r‖ ≤ up_window_outside w 1
  --> ⊢ (long)
  obtain ⟨-, -, own, other, -⟩ := (h.windows w far.lt).resolve_left used
  --> own : up_window_covers w w = 1;  other : w % 2 = 1 ∨ up_window_covers w (w + 1) = 1  ⊢ (long)
  have split {w} (covers : up_window_covers w w = 1) :=
    coupling_eq_blur_add (h.isCharge a) (h.isCharge b).bdd h.zones.1.le
      ((h.isFamily a b).mul (isBdd_flatTop (N := up_window_degree w) (of_covers covers).2.1))
  refine (congrArg norm ?_).trans_le (norm_add_le_of_le inner (norm_add_le_of_le
    (norm_add_le_of_le (whole far used) (norm_sub_le_of_le (short near hn) (short far used)))
    (norm_sub_le_of_le (h.norm_inside_le far used own)
      (h.norm_inside_le far used (other.resolve_left (by omega))))))
  simp only [up_zone_blur, ite_eq_left even, up_window_eq]
  linear_combination split own - split covers

/-- A pair in the wrong order, or without a near zone, has no nodes. -/
theorem windowSum_eq_zero (ha : a < up_shells) (hb : b < up_shells)
    (empty : a < b ∨ up_window_count (up_pair_window a b 1) = 0) :
    ∑ z ∈ range 2, windowSum (up_pair_window a b z) = 0 := by
  refine sum_eq_zero fun z hz => ?_
  --> z : ℕ;  hz : z ∈ range 2
  obtain ⟨hw, first, second⟩ := isWindowOf_pair ha hb (mem_range.1 hz)
  --> hw : up_pair_window a b z < up_windows;  first : up_window_shell (up_pair_window a b z) 0 = a
  --> second : up_window_shell (up_pair_window a b z) 1 = b
  suffices up_window_count (up_pair_window a b z) = 0 by rw [windowSum, this, sum_range_zero]
  refine (h.windows _ hw).elim id fun ⟨_, le, _, other, _⟩ => ?_
  --> left✝¹ : 0 < up_window_step (up_pair_window a b z)
  --> le : up_window_shell (up_pair_window a b z) 1 ≤ up_window_shell (up_pair_window a b z) 0
  --> left✝ : up_window_covers (up_pair_window a b z) (up_pair_window a b z) = 1
  --> other : up_pair_window a b z % 2 = 1 ∨ up_window_covers (up_pair_window a b z) (up_pair_window a b z + 1) = 1
  have := other.imp_right (of_covers · |>.1)
  --> this : up_pair_window a b z % 2 = 1 ∨ up_window_count (up_pair_window a b z + 1) ≠ 0
  obtain rfl | rfl : z = 0 ∨ z = 1 := by have := mem_range.1 hz; /-> this : z < 2 -/ omega
  --> ⊢ up_window_count (up_pair_window a b 0) = 0
  all_goals simp only [up_pair_window, add_zero] at *; omega

/-- **The residual of all charges**: that of the point with the solved shells and with itself, and
the windows. -/
theorem norm_residuals_sub_le :
    ‖∑ t ∈ range up_charges, ∑ u ∈ range up_charges, h.residualEnergy t u -
        (∑ w ∈ range up_windows, up_window_orders w * windowSum w +
          ∑ b ∈ range (up_shells + 1), up_orderings up_shells b * h.residualEnergy up_shells b)‖ ≤
      up_windows_loss := by
  let kept (t u) := if t < up_shells then ∑ z ∈ range 2, windowSum (up_pair_window t u z)
    else if t = up_shells then h.residualEnergy t u else 0
  have key (t u) (hu : u < t + 1) : ‖h.residualEnergy t u - kept t u‖ ≤ up_window_loss t u := by
    by_cases ht : t = up_shells
    --> ht : t = up_shells
    · simp [kept, up_window_loss, ht]
    --> ht : ¬t = up_shells
    rw [up_window_loss, ite_eq_right (by omega)]
    --> ⊢ ‖h.residualEnergy t u - kept t u‖ ≤ if t < up_shells ∧ up_window_count (up_pair_window t u 1) ≠ 0 then up_zones_loss (up_pair_window t u 0) else up_dropped t u
    split_ifs with hw
    --> hw : t < up_shells ∧ up_window_count (up_pair_window t u 1) ≠ 0
    --> ⊢ ‖h.residualEnergy t u - kept t u‖ ≤ up_zones_loss (up_pair_window t u 0)
    · have pair {z} := isWindowOf_pair (b := u) (z := z) hw.1 (by omega)
      --> pair : ∀ {z : ℕ}, z < 2 → IsWindowOf (up_pair_window t u z) t u
      simp only [kept, ite_eq_left hw.1, sum_range_succ, sum_range_zero, zero_add]
      --> ⊢ ‖h.residualEnergy t u - (windowSum (up_pair_window t u 0) + windowSum (up_pair_window t u 1))‖ ≤ …
      exact h.norm_sub_zones_le (pair two_pos) (pair one_lt_two) (Nat.mul_mod_left ..) hw.2
    --> hw : ¬(t < up_shells ∧ up_window_count (up_pair_window t u 1) ≠ 0)
    --> ⊢ ‖h.residualEnergy t u - kept t u‖ ≤ up_dropped t u
    rw [show kept t u = 0 from ite_eq_iff'.2
      ⟨(h.windowSum_eq_zero · (by omega) (by omega)), fun _ => ite_eq_right ht⟩, sub_zero]
    --> ⊢ ‖h.residualEnergy t u‖ ≤ up_dropped t u
    exact h.norm_dropped_le ht u
  -- It remains to see that each unordered pair of shells has its two windows exactly once.
  rw [sum_orders h.residualEnergy_comm]
  --> ⊢ ‖∑ t ∈ range up_charges, ∑ u ∈ range (t + 1), ↑(up_orderings t u) * h.residualEnergy t u - …‖ ≤ up_windows_loss
  refine (congrArg norm ?_).trans_le (norm_sum_le_of_le _ fun t _ => norm_sum_le_of_le _ fun u hu =>
    norm_mul_le_of_le
      (Complex.norm_of_nonneg (by unfold up_orderings; positivity)).le (key t u (mem_range.1 hu)))
  --> ⊢ … = ∑ b ∈ range up_charges, ∑ b_1 ∈ range (b + 1), ↑(up_orderings b b_1) * (h.residualEnergy b b_1 - kept b b_1)
  simp only [mul_sub, sum_sub_distrib, sub_right_inj]
  --> ⊢ … + … = ∑ x ∈ range up_charges, ∑ x_1 ∈ range (x + 1), ↑(up_orderings x x_1) * kept x x_1
  rw [up_charges, sum_range_add _ _ (1 + _), sum_range_add _ 1 up_fine_outer, sum_windows]
  refine congrArg₂ _ (sum_congr rfl fun a ha => ?_) (by simp [kept])
  --> a : ℕ;  ha : a ∈ range up_shells
  --> ⊢ ∑ b ∈ range up_shells, ∑ z ∈ range 2, ↑(up_window_orders (up_pair_window a b z)) * windowSum (up_pair_window a b z) = ∑ x ∈ range (a + 1), ↑(up_orderings a x) * kept a x
  rw [mem_range] at ha
  --> ha : a < up_shells
  simp only [kept, ite_eq_left ha]
  --> ⊢ … = ∑ x ∈ range (a + 1), ↑(up_orderings a x) * ∑ z ∈ range 2, windowSum (up_pair_window a x z)
  rw [sum_subset (range_mono (a := a + 1) ha) fun b hb lt => by
    --> b : ℕ;  hb : b ∈ range up_shells;  lt : b ∉ range (a + 1)
    --> ⊢ ↑(up_orderings a b) * ∑ z ∈ range 2, windowSum (up_pair_window a b z) = 0
    rw [h.windowSum_eq_zero ha (mem_range.1 hb) (.inl (by simpa using lt)), mul_zero]]
  --> ⊢ … = ∑ x ∈ range up_shells, …
  refine sum_congr rfl fun b hb => (sum_congr rfl fun z hz => ?_).trans (mul_sum ..).symm
  --> b : ℕ;  hb : b ∈ range up_shells;  z : ℕ;  hz : z ∈ range 2
  --> ⊢ … = ↑(up_orderings a b) * windowSum (up_pair_window a b z)
  have pair := isWindowOf_pair ha (mem_range.1 hb) (mem_range.1 hz)
  --> pair : IsWindowOf (up_pair_window a b z) a b
  rw [up_window_orders, pair.first, pair.second]

end WindowChecks

end Jellium.TwoSided

end Jellium.Upper.TwoSided.PairSums

section Jellium.Upper.TwoSided.Angles.Circle

/-!
# Rules for a tilt and for an azimuth

We use Gauss's rule for the height of an axis, and the midpoint rule for its azimuth. With `N`
symmetric nodes, both err only on the cosines of even degree from `2 N` on.

## The folder

At one distance, the energy of two dipoles is a mean over three angles: the *tilts* of their axes
against the line through their centres, and the azimuth between those axes (`Isotropic`). The
integrand is their Coulomb energy, which is a known finite series (`Tilted`, `Block`), times the
residual, of which we use only that it is analytic (`Smooth`).

* `Degrees` bounds the error from dropping the high degrees of that series.
* This file has the error of the rule for one angle, and `Grid` adds up those of all three. `Sweep`
  has a second bound for the first tilt.
* `Rounded` and `Sums` read `Errors.py`. The result is `WindowChecks.abs_windows_sub_le`.
-/

open MeasureTheory Real Finset Numerics Jellium.Math Jellium.Dipoles
open scoped Shortcuts

namespace Jellium.TwoSided

/-- `f` is an even function of an angle, whose mean square is at most `Q` in a strip. -/
structure IsCyclic (η Q : ℝ) (f : ℝ → ℂ) : Prop where
  hardy : Hardy η Q f
  periodic : f.Periodic (2 * π)
  even θ : f (-θ) = f θ

/-- Rule `q` is symmetric, and as good as Gauss's. -/
structure IsTiltRule (q : ℕ) : Prop
    extends IsRule (up_rule_size q) (2 * up_rule_size q) (up_node q) (up_weight q) 1e-32 where
  size : 1 < up_rule_size q
  mirror : ∀ i < up_rule_size q, up_node q (up_rule_size q - 1 - i) = -up_node q i ∧
    up_weight q (up_rule_size q - 1 - i) = up_weight q i
  /-- The error on the first cosine that the rule misses. For Gauss's rules it tends to `π / 2`. -/
  next : |up_moment_error q (2 * up_rule_size q)| ≤ 1.6

variable {f : ℝ → ℂ} {η Q e : ℝ} {q N : ℕ}

theorem integral_turn_cos (n : ℤ) : ∫ φ, cos (n * φ) ∂turnMeasure = if n = 0 then 1 else 0 := by
  simpa [integral_turnMeasure, -mul_inv_rev] using
    congrArg ((2 * π)⁻¹ * ·) (integral_cos_int_mul_add n 0)

/-- The cosine of a random direction is uniformly distributed. -/
theorem integral_height_real (F : ℝ → ℝ) : ∫ c, F c ∂heightMeasure = (∫ c in -1..1, F c) / 2 := by
  have := integral_height (F ·)
  --> this : ∫ (c : ℝ), ↑(F c) ∂heightMeasure = (∫ (c : ℝ) in -1..1, ↑(F c)) / 2
  rw [integral_complex_ofReal, intervalIntegral.integral_ofReal] at this
  --> this : ↑(∫ (x : ℝ), F x ∂heightMeasure) = ↑(∫ (x : ℝ) in -1..1, F x) / 2
  exact mod_cast this

/-- The inequality of Cauchy and Schwarz, for a series whose first `N` terms almost vanish. -/
theorem norm_le_circle_error {a E : ℕ → ℂ} {S : ℂ} (hη : 0 < η) (he : 0.8 ≤ e)
    (ha : ∀ s, √(∑ k ∈ s, (‖a k‖ / 2 * exp (2 * η * k)) ^ 2) ≤ √Q)
    (hS : HasSum (fun k => a k * E k) S) (low : ∀ k < N, ‖E k‖ ≤ 1e-32) (next : ‖E N‖ ≤ e)
    (high : ∀ k > N, ‖E k‖ ≤ 1.1) : ‖S‖ ≤ √Q * (e * up_circle_error η N) := by
  obtain ⟨q, hq, pos, lt⟩ : ∃ q, exp (-(2 * η)) = q ∧ 0 < q ∧ q < 1 := ⟨_, rfl, exp_pos _, by simpa⟩
  simp only [show ∀ k : ℕ, exp (2 * η * k) = (q ^ k)⁻¹ by
    simp [← hq, exp_neg, ← exp_nat_mul, mul_comm]] at ha
  --> ha : ∀ (s : Finset ℕ), √(∑ x ∈ s, (‖a x‖ / 2 * (q ^ x)⁻¹) ^ 2) ≤ √Q
  have gap : 0 < 1 - q ^ 2 := by nlinarith
  -- The first `N` terms come only from the rounding of the rule.
  have head (k) (hk : k ∈ range N) : ‖a k * E k‖ ≤ √Q * (e * 3e-32) := by
    grw [← ha {k}, sum_singleton, sqrt_sq (by positivity), ← he, norm_mul, low k (mem_range.1 hk),
      ← (one_le_inv₀ (pow_pos pos k)).2 (pow_le_one₀ pos.le lt.le)]
    --> ⊢ ‖a k‖ * 1e-32 ≤ ‖a k‖ / 2 * 1 * (0.8 * 3e-32)
    linarith [norm_nonneg (a k)]
  -- The others are small because the coefficients fall like `q ^ k`, in the sense of `ℓ²`.
  have weights (s) : √(∑ j ∈ s, (‖E (j + N)‖ * q ^ j) ^ 2) ≤ e / (1 - q ^ 2) := by
    have total := (hasSum_choose_mul_geometric_of_norm_lt_one 1 (r := q ^ 2)
      (by rw [norm_of_nonneg (sq_nonneg _)]; linarith)).mul_left (e ^ 2)
    --> total : HasSum (fun i => e ^ 2 * (↑((i + 1).choose 1) * (q ^ 2) ^ i)) (e ^ 2 * (1 / (1 - q ^ 2) ^ (1 + 1)))
    rw [sqrt_le_left (by positivity), div_pow, ← mul_one_div]
    --> ⊢ ∑ j ∈ s, (‖E (j + N)‖ * q ^ j) ^ 2 ≤ e ^ 2 * (1 / (1 - q ^ 2) ^ 2)
    refine (sum_le_sum fun j _ => ?_).trans (sum_le_hasSum s (fun _ _ => by positivity) total)
    --> j : ℕ;  x✝ : j ∈ s  ⊢ (‖E (j + N)‖ * q ^ j) ^ 2 ≤ e ^ 2 * (↑((j + 1).choose 1) * (q ^ 2) ^ j)
    rw [mul_pow, pow_right_comm, ← mul_assoc, Nat.choose_one_right]
    --> ⊢ ‖E (j + N)‖ ^ 2 * (q ^ 2) ^ j ≤ e ^ 2 * ↑(j + 1) * (q ^ 2) ^ j
    gcongr ?_ * _
    --> ⊢ ‖E (j + N)‖ ^ 2 ≤ e ^ 2 * ↑(j + 1)
    obtain _ | j := j
    --> x✝ : 0 ∈ s  ⊢ ‖E (0 + N)‖ ^ 2 ≤ e ^ 2 * ↑(0 + 1)
    · grw [zero_add, next]; /-> ⊢ e ^ 2 ≤ e ^ 2 * ↑(0 + 1) -/ simp
    --> x✝ : j + 1 ∈ s  ⊢ ‖E (j + 1 + N)‖ ^ 2 ≤ e ^ 2 * ↑(j + 1 + 1)
    · grw [high _ (by omega), ← he, ← show 2 ≤ j + 1 + 1 by omega]; /-> ⊢ 1.1 ^ 2 ≤ 0.8 ^ 2 * ↑2 -/ norm_num
  have tail : ‖S - ∑ k ∈ range N, a k * E k‖ ≤ 2 * q ^ N * (√Q * (e / (1 - q ^ 2))) :=
    le_of_tendsto' ((hasSum_nat_add_iff' N).2 hS).tendsto_sum_nat.norm fun n => by
      --> n : ℕ  ⊢ ‖∑ i ∈ range n, a (i + N) * E (i + N)‖ ≤ 2 * q ^ N * (√Q * (e / (1 - q ^ 2)))
      grw [← weights (range n), ← ha ((range n).map (addRightEmbedding N)), sum_map,
        ← sum_mul_le_sqrt_mul_sqrt, mul_sum]
      --> ⊢ … ≤ ∑ i ∈ range n, 2 * q ^ N * (‖a ((addRightEmbedding N) i)‖ / 2 * (q ^ (addRightEmbedding N) i)⁻¹ * (‖E (i + N)‖ * q ^ i))
      exact norm_sum_le_of_le _ fun j _ => le_of_eq (by simp [pow_add, field])
  grw [norm_le_norm_sub_add, tail, norm_sum_le_of_le _ head]
  --> ⊢ 2 * q ^ N * (√Q * (e / (1 - q ^ 2))) + ∑ b ∈ range N, √Q * (e * 3e-32) ≤ √Q * (e * up_circle_error η N)
  simp only [up_circle_error, up_circle_tail, hq, sum_const, card_range, nsmul_eq_mul]
  --> ⊢ … + ↑N * (√Q * (e * 3e-32)) ≤ √Q * (e * (2 * q ^ N / (1 - q ^ 2) + 3e-32 * ↑N))
  exact le_of_eq (by ring)

/-- **Bernstein's theorem**, by truncating the Fourier series. -/
theorem IsCyclic.exists_zonalSum (h : IsCyclic (2 * η) Q f) (L : ℕ) :
    ∃ a, ∀ θ, ‖f θ - zonalSum L a (cos θ)‖ ≤ √Q * up_circle_error η L := by
  obtain ⟨a, ha, hs⟩ := h.1.exists_cos_series h.2 h.3
  --> a : ℕ → ℂ;  ha : ∀ (s : Finset ℕ), √(∑ k ∈ s, (‖a k‖ / 2 * rexp (2 * η * ↑k)) ^ 2) ≤ √Q
  --> hs : ∀ (θ : ℝ), HasSum (fun k => a k * ↑(cos (↑k * θ))) (f θ)
  choose! b hb using @exists_zonalSum_eq_cos L
  --> b : {k : ℕ} → ℕ → ℂ;  hb : ∀ {k : ℕ}, k < L → ∀ (θ : ℝ), zonalSum L b (cos θ) = ↑(cos (↑k * θ))
  refine ⟨fun l => ∑ k ∈ range L, a k * @b k l, fun θ => ?_⟩
  --> θ : ℝ  ⊢ ‖f θ - zonalSum L (fun l => ∑ k ∈ range L, a k * b l) (cos θ)‖ ≤ √Q * up_circle_error η L
  let E (k : ℕ) : ℂ := if k < L then 0 else cos (k * θ)
  have le (k) : ‖E k‖ ≤ 1 := by
    unfold E; split_ifs; /-> h✝ : k < L  ⊢ ‖0‖ ≤ 1 -/ exacts [by simp, (Complex.norm_real _).trans_le (abs_cos_le_one _)]
  have series : zonalSum L (fun l => ∑ k ∈ range L, a k * @b k l) (cos θ) =
      ∑ k ∈ range L, a k * cos (k * θ) := by
    simp only [zonalSum, sum_mul, mul_assoc] at hb ⊢
    --> hb : ∀ {k : ℕ}, k < L → ∀ (θ : ℝ), ∑ l ∈ range L, b l * ↑(zonal l (cos θ)) = ↑(cos (↑k * θ))
    --> ⊢ ∑ x ∈ range L, ∑ x_1 ∈ range L, a x_1 * (b x * ↑(zonal x (cos θ))) = ∑ k ∈ range L, a k * ↑(cos (↑k * θ))
    exact sum_comm.trans (sum_congr rfl fun k hk => by rw [← mul_sum, hb (mem_range.1 hk)])
  rw [← one_mul (up_circle_error ..), series]
  --> ⊢ ‖f θ - ∑ k ∈ range L, a k * ↑(cos (↑k * θ))‖ ≤ √Q * (1 * up_circle_error η L)
  refine norm_le_circle_error (E := E) (by linarith [h.1.pos]) (by norm_num) ha
    ((hasSum_nat_add_iff' L).1 ?_) (fun k hk => by norm_num [E, hk]) (le _)
    fun k _ => (le k).trans (by norm_num)
  --> ⊢ HasSum (fun n => a (n + L) * E (n + L)) (… - ∑ i ∈ range L, a i * E i)
  simpa +contextual [E, sum_ite_of_true] using (hasSum_nat_add_iff' L).2 (hs θ)

namespace IsCyclic

variable (h : IsCyclic η Q f)
include h

/-- **The error of a symmetric rule** for the angle `t`, whose cosines have the means `m`. -/
theorem norm_mean_sub_le {μ : Measure ℝ} [IsProbabilityMeasure μ] {t : ℝ → ℝ} {x w m : ℕ → ℝ}
    (ht : Continuous t) (hN : 0 < N) (he : 0.8 ≤ e) (hm : ∀ k : ℕ, ∫ s, cos (k * t s) ∂μ = m k)
    (odd : ∀ k, m (2 * k + 1) = 0) (high : ∀ k > N, |m (2 * k)| ≤ 1 / 15)
    (low : ∀ k < 2 * N, |m k - ∑ i ∈ range N, w i * cos (k * x i)| ≤ 1e-32)
    (next : |m (2 * N) - ∑ i ∈ range N, w i * cos ((2 * N : ℕ) * x i)| ≤ e)
    (mirror : ∀ i < N, 0 ≤ w i ∧ w (N - 1 - i) = w i ∧ x (N - 1 - i) = π - x i) :
    ‖∫ s, f (t s) ∂μ - ∑ i ∈ range N, w i * f (x i)‖ ≤ √Q * (e * up_circle_error η N) := by
  -- Expand `f` in cosines. Its error is the series of their errors.
  obtain ⟨a, ha, hs⟩ := h.1.exists_cos_series h.2 h.3
  --> a : ℕ → ℂ;  ha : ∀ (s : Finset ℕ), √(∑ k ∈ s, (‖a k‖ / 2 * rexp (η * ↑k)) ^ 2) ≤ √Q
  --> hs : ∀ (θ : ℝ), HasSum (fun k => a k * ↑(cos (↑k * θ))) (f θ)
  have series := (hasSum_integral_of_dominated_convergence (μ := μ) (fun k _ => ‖a k‖ * 1)
    (F := fun k s => a k * cos (k * t s)) (fun _ => Continuous.aestronglyMeasurable (by fun_prop))
    (fun _ => .of_forall fun _ =>
      norm_mul_le_of_le le_rfl ((Complex.norm_real _).trans_le (abs_cos_le_one _)))
    (.of_forall fun _ => by simpa using (hs 0).summable.norm) (integrable_const _)
    (.of_forall (hs <| t ·))).sub
    (hasSum_sum (s := range N) fun i _ => (hs (x i)).mul_left ↑(w i))
  --> series : HasSum (fun b => ∫ (a_1 : ℝ), a b * ↑(cos (↑b * t a_1)) ∂μ - ∑ i ∈ range N, ↑(w i) * (a b * ↑(cos (↑b * x i)))) (∫ (a : ℝ), f (t a) ∂μ - ∑ i ∈ range N, ↑(w i) * f (x i))
  simp only [integral_const_mul, integral_complex_ofReal, hm, mul_left_comm _ (a _), ← mul_sum,
    ← mul_sub, ← Complex.ofReal_mul, ← Complex.ofReal_sum, ← Complex.ofReal_sub] at series
  -- The odd ones have none, since both the measure and the rule are symmetric.
  --> series : HasSum (fun b => a b * ↑(m b - ∑ i ∈ range N, w i * cos (↑b * x i))) …
  rw [← (mul_right_injective₀ (two_ne_zero' ℕ)).hasSum_iff fun k hk => by
    --> k : ℕ;  hk : k ∉ Set.range fun x => 2 * x  ⊢ a k * ↑(m k - ∑ i ∈ range N, w i * cos (↑k * x i)) = 0
    obtain ⟨n, rfl | rfl⟩ := k.even_or_odd'
    --> n : ℕ;  hk : 2 * n ∉ Set.range fun x => 2 * x
    --> ⊢ a (2 * n) * ↑(m (2 * n) - ∑ i ∈ range N, w i * cos (↑(2 * n) * x i)) = 0
    · exact (hk ⟨n, rfl⟩).elim
    --> n : ℕ;  hk : 2 * n + 1 ∉ Set.range fun x => 2 * x
    --> ⊢ a (2 * n + 1) * ↑(m (2 * n + 1) - ∑ i ∈ range N, w i * cos (↑(2 * n + 1) * x i)) = 0
    refine mul_eq_zero_of_right _ (Complex.ofReal_eq_zero.2 ?_)
    --> ⊢ m (2 * n + 1) - ∑ i ∈ range N, w i * cos (↑(2 * n + 1) * x i) = 0
    rw [odd, zero_sub, neg_eq_zero, ← self_eq_neg, ← sum_neg_distrib, ← sum_range_reflect]
    --> ⊢ ∑ j ∈ range N, w (N - 1 - j) * cos (↑(2 * n + 1) * x (N - 1 - j)) = ∑ x_1 ∈ range N, -(w x_1 * cos (↑(2 * n + 1) * x x_1))
    exact sum_congr rfl fun i hi => by
      --> i : ℕ;  hi : i ∈ range N
      --> ⊢ w (N - 1 - i) * cos (↑(2 * n + 1) * x (N - 1 - i)) = -(w i * cos (↑(2 * n + 1) * x i))
      simp only [mirror i (mem_range.1 hi), mul_sub, cos_nat_mul_pi_sub,
        (odd_two_mul_add_one n).neg_one_pow, neg_one_mul, mul_neg]] at series
  --> series : HasSum (… ∘ fun x => 2 * x) …
  have mass : ∑ i ∈ range N, w i ≤ 1 + 1e-32 := by
    simpa [← hm] using (abs_le.1 (low 0 (by omega))).1
  refine norm_le_circle_error h.1.pos he (fun s => ?_) series
    (fun k hk => (Complex.norm_real _).trans_le (low (2 * k) (by omega)))
    ((Complex.norm_real _).trans_le next) fun k hk => ?_
  --> s : Finset ℕ  ⊢ √(∑ k ∈ s, (‖a ((fun x => 2 * x) k)‖ / 2 * rexp (2 * η * ↑k)) ^ 2) ≤ √Q
  · simpa [mul_assoc, mul_left_comm η] using ha (s.map ⟨_, mul_right_injective₀ (two_ne_zero' ℕ)⟩)
  -- Beyond the degree `2 N`, a cosine errs by at most its mean plus the total weight.
  --> k : ℕ;  hk : k > N
  --> ⊢ ‖↑(m ((fun x => 2 * x) k) - ∑ i ∈ range N, w i * cos (↑((fun x => 2 * x) k) * x i))‖ ≤ 1.1
  refine (Complex.norm_real _).trans_le ((norm_sub_le_of_le (E := ℝ) (high k hk)
    ((norm_sum_le_of_le _ fun i hi => ?_).trans mass)).trans (by norm_num))
  --> i : ℕ;  hi : i ∈ range N  ⊢ ‖w i * cos (↑((fun x => 2 * x) k) * x i)‖ ≤ w i
  exact (norm_mul_le_of_le (norm_of_nonneg (mirror i (mem_range.1 hi)).1).le
    (abs_cos_le_one _)).trans_eq (mul_one _)

/-- The error of Gauss's rule for the polar angle. -/
theorem norm_tilt_sub_le (hq : IsTiltRule q) :
    ‖∫ c, f (arccos c) ∂heightMeasure -
        ∑ i ∈ range (up_rule_size q), (up_weight q i / 2 : ℝ) * f (arccos (up_node q i))‖ ≤
      √Q * up_tilt_error η (up_rule_size q) := by
  refine h.norm_mean_sub_le (m := (chebyshevMoment · / 2)) continuous_arccos hq.size.le le_rfl
    (fun k => by rw [integral_height_real, integral_cos_mul_arccos]) (by simp [chebyshevMoment])
    (fun k hk => ?_) (fun k hk => ?_) ?_ fun i hi =>
      ⟨(half_pos (hq.node i hi).2).le, by simp only [hq.mirror i hi, arccos_neg, and_self]⟩
  --> k : ℕ;  hk : k > up_rule_size q  ⊢ |chebyshevMoment (2 * k) / 2| ≤ 1 / 15
  · have : (4 : ℝ) ≤ (2 * k : ℕ) := mod_cast by linarith [hq.size]
    rw [chebyshevMoment, ite_eq_left (by simp), div_right_comm, div_self two_ne_zero, abs_one_div]
    --> ⊢ 1 / |1 - ↑(2 * k) ^ 2| ≤ 1 / 15
    exact one_div_le_one_div_of_le (by simp) (le_trans (by nlinarith) (neg_le_abs _))
  --> k : ℕ;  hk : k < 2 * up_rule_size q
  --> ⊢ |chebyshevMoment k / 2 - ∑ i ∈ range (up_rule_size q), up_weight q i / 2 * cos (↑k * arccos (up_node q i))| ≤ 1e-32
  all_goals simp only [div_mul_eq_mul_div, ← sum_div, ← sub_div, abs_div, abs_two]
  --> ⊢ |chebyshevMoment k - ∑ i ∈ range (up_rule_size q), up_weight q i * cos (↑k * arccos (up_node q i))| / 2 ≤ 1e-32
  · linarith [hq.moment k hk]
  --> ⊢ |chebyshevMoment (2 * up_rule_size q) - ∑ i ∈ range (up_rule_size q), up_weight q i * cos (↑(2 * up_rule_size q) * arccos (up_node q i))| / 2 ≤ 0.8
  · exact (div_le_div_of_nonneg_right hq.next zero_le_two).trans (by norm_num)

/-- The error of the midpoint rule for the azimuth. -/
theorem norm_turn_sub_le (hN : 0 < N) :
    ‖∫ φ, f φ ∂turnMeasure - (∑ k ∈ range N, f (up_turn_angle N k)) / N‖ ≤
      √Q * up_circle_error η N := by
  rw [div_eq_inv_mul, mul_sum, ← Complex.ofReal_natCast, ← Complex.ofReal_inv,
    ← one_mul (up_circle_error ..)]
  --> ⊢ ‖∫ (φ : ℝ), f φ ∂turnMeasure - ∑ i ∈ range N, ↑(↑N)⁻¹ * f (up_turn_angle N i)‖ ≤ √Q * (1 * up_circle_error η N)
  refine h.norm_mean_sub_le continuous_id hN (by norm_num) (integral_turn_cos ·)
    (fun _ => ite_eq_right (by omega)) (fun k hk => by rw [ite_eq_right (by omega)]; /-> k : ℕ;  hk : k > N  ⊢ |0| ≤ 1 / 15 -/ simp)
    (fun k hk => ?_) ?_ fun i hi => ⟨by simp, rfl, ?_⟩
  --> k : ℕ;  hk : k < 2 * N
  --> ⊢ |(if ↑k = 0 then 1 else 0) - ∑ i ∈ range N, (↑N)⁻¹ * cos (↑k * up_turn_angle N i)| ≤ 1e-32
  · rw [← mul_sum, ← Int.cast_natCast (R := ℝ) k, sum_cos_turn_angle (n := k) hk]
    --> ⊢ |(if ↑k = 0 then 1 else 0) - (↑N)⁻¹ * if ↑k = 0 then ↑N else 0| ≤ 1e-32
    norm_num [hN.ne']
  --> ⊢ |(if ↑(2 * N) = 0 then 1 else 0) - ∑ i ∈ range N, (↑N)⁻¹ * cos (↑(2 * N) * up_turn_angle N i)| ≤ 1
  · grw [ite_eq_right (by omega), zero_sub, abs_neg, ← mul_sum, abs_mul, abs_sum_le_sum_abs,
      sum_le_sum fun _ _ => abs_cos_le_one _]
    --> ⊢ |(↑N)⁻¹| * ∑ i ∈ range N, 1 ≤ 1
    simp [hN.ne']
  --> i : ℕ;  hi : i < N  ⊢ up_turn_angle N (N - 1 - i) = π - up_turn_angle N i
  · rw [up_turn_angle, up_turn_angle, Nat.sub_sub, Nat.cast_sub (by omega)]
    --> ⊢ π * (↑N - ↑(1 + i) + 1 / 2) / ↑N = π - π * (↑i + 1 / 2) / ↑N
    push_cast; /-> ⊢ π * (↑N - (1 + ↑i) + 1 / 2) / ↑N = π - π * (↑i + 1 / 2) / ↑N -/ field

end IsCyclic

end Jellium.TwoSided

end Jellium.Upper.TwoSided.Angles.Circle

section Jellium.Upper.TwoSided.Angles.Tilted

/-!
# Tilted axial harmonics

The part of order `m` of such a harmonic is a trigonometric polynomial in the tilt. Its Fourier
coefficients follow from Gegenbauer's recurrence, and bound it at complex tilts.

That part is a `tiltFactor`, and the bound is `hardy_sum_tiltFactor`. `Tilts.py` has the tables.
-/

open MeasureTheory Real Finset Numerics Jellium.Math Jellium.Dipoles
open Complex (I)
open scoped Shortcuts RealInnerProductSpace

noncomputable section

namespace Jellium.TwoSided

/-- The axis with the tilt `θ` and the azimuth `φ`. -/
def axis (θ φ : ℝ) : Dir := ⟨polarRotation θ φ Dir.up, by simp⟩

/-- The part of order `m` of an axial harmonic of degree `m + k`, after the tilt `θ`. -/
def tiltFactor (m k : ℕ) (θ : ℝ) : ℝ := up_tilt_scale m k * (sin θ ^ m * gegenbauer m k (cos θ) 1)

/-- The weight of a `tiltFactor` in the mean square of a series at complex tilts. -/
def tiltSwell (η : ℝ) (m k : ℕ) : ℝ :=
  up_cosine_swell η (m + k) * ∑ n ∈ range up_tilt_degrees,
    up_tilt_mode m k n *
      ((∑ l ∈ range (up_tilt_degrees - m), up_tilt_mode m l n / up_cosine_swell η (m + l)) *
        up_cosine_swell η n ^ 2)

variable {l m k N : ℕ} {η c : ℝ}

theorem axis_eq (θ φ : ℝ) : (axis θ φ).1 = !₂[sin θ * cos φ, sin θ * sin φ, cos θ] := by
  simp [axis, polarRotation_apply, polarRotationFun, Dir.up, mul_comm]

theorem axis_arccos (h : c ∈ Set.Icc (-1) 1) (φ : ℝ) : (axis (arccos c) φ).1 = direction c φ := by
  rw [axis_eq, sin_arccos, cos_arccos h.1 h.2]; /-> ⊢ !₂[√(1 - c ^ 2) * cos φ, √(1 - c ^ 2) * sin φ, c] = direction c φ -/ rfl

/-- A rotated axial harmonic depends only on the angle to its new axis. -/
theorem realY_axial (U : Space ≃ₗᵢ[ℝ] Space) {x : Space} (hx : ‖x‖ = 1) :
    realY l 0 0 (U.symm x) = zonal l ⟪x, U Dir.up⟫ / √(4 * π) := by
  rw [realY_of_unit (by simpa), ← U.symm.inner_map_map, U.symm_apply_apply,
    show 4 * π = 2 * (2 * π) by ring]
  --> ⊢ (up_azimuth_norm 0 * if 0 = 0 then ({ re := (U.symm x).ofLp 0, im := (U.symm x).ofLp 1 } ^ 0).re else ({ re := (U.symm x).ofLp 0, im := (U.symm x).ofLp 1 } ^ 0).im) * gegenbauer 0 (l - 0) ((U.symm x).ofLp 2) 1 / √(gegenbauerNorm 0 (l - 0)) / √(2 * π) = zonal l ⟪U.symm x, ↑Dir.up⟫ / √(2 * (2 * π))
  simp [up_azimuth_norm, gegenbauerNorm, zonal, legendre, Dir.up, inner_space,
    mul_div_mul_right _ _ (show (l.factorial : ℝ) ≠ 0 by positivity)]
  --> ⊢ gegenbauer 0 l ((U.symm x).ofLp 2) 1 / (√2 / √(2 * ↑l + 1)) / (√2 * √π) = √(2 * ↑l + 1) * gegenbauer 0 l ((U.symm x).ofLp 2) 1 / (√2 * (√2 * √π))
  field_simp

theorem wave_axial (U : Space ≃ₗᵢ[ℝ] Space) {ω : Space} (h : ‖ω‖ = 1) (L j : ℕ) (u : ℕ → ℕ → ℝ) :
    wave 0 0 L u j (U.symm ω) = zonalSum L (u · j) ⟪ω, U Dir.up⟫ / √(4 * π) := by
  simp only [wave, realY_axial U h, zonalSum, ← range_eq_Ico, ← mul_div_assoc, ← sum_div]
  --> ⊢ ↑((∑ i ∈ range L, u i j * zonal i ⟪ω, U ↑Dir.up⟫) / √(4 * π)) = (∑ x ∈ range L, ↑(u x j) * ↑(zonal x ⟪ω, U ↑Dir.up⟫)) / ↑√(4 * π)
  push_cast; /-> ⊢ … = (∑ x ∈ range L, ↑(u x j) * ↑(zonal x ⟪ω, U ↑Dir.up⟫)) / ↑√(4 * π) -/ rfl

/-- The axial column of Wigner's matrix is an associated Legendre function. -/
theorem wigner_axial (θ : ℝ) : wigner 0 0 θ m (m + k) = tiltFactor m k θ := by
  have back (x) : polarRotation (-θ) 0 x = (polarRotation θ 0).symm x := by
    rw [LinearIsometryEquiv.eq_symm_apply]
    --> ⊢ (polarRotation θ 0) ((polarRotation (-θ) 0) x) = x
    ext i
    --> i : Fin 3  ⊢ ((polarRotation θ 0) ((polarRotation (-θ) 0) x)).ofLp i = x.ofLp i
    fin_cases i <;> simp [polarRotation_apply, polarRotationFun]
    --> ⊢ cos θ * (cos θ * x.ofLp 0 + -(sin θ * x.ofLp 2)) + sin θ * (cos θ * x.ofLp 2 + sin θ * x.ofLp 0) = x.ofLp 0
    · linear_combination x 0 * sin_sq_add_cos_sq θ
    --> ⊢ cos θ * (cos θ * x.ofLp 2 + sin θ * x.ofLp 0) - sin θ * (cos θ * x.ofLp 0 + -(sin θ * x.ofLp 2)) = x.ofLp 2
    · linear_combination x 2 * sin_sq_add_cos_sq θ
  trans √(4 * π) / √(2 * (m + k : ℕ) + 1) * realY (m + k) m 0 (axis θ 0)
  --> ⊢ wigner 0 0 θ m (m + k) = √(4 * π) / √(2 * ↑(m + k) + 1) * realY (m + k) m 0 ↑(axis θ 0)
  · rw [← integral_legendre_mul_realY le_self_add (Dir.norm _), ← integral_const_mul]
    --> ⊢ wigner 0 0 θ m (m + k) = ∫ (a : Space), √(4 * π) / √(2 * ↑(m + k) + 1) * ((2 * ↑(m + k) + 1) / (4 * π) * legendre (m + k) ⟪↑(axis θ 0), a⟫ * realY (m + k) m 0 a) ∂sphereMeasure
    refine integral_congr_ae (ae_sphere.mono fun x hx => ?_)
    --> x : Space;  hx : ‖x‖ = 1
    --> ⊢ (fun ω => realY (m + k) m 0 ω * realY (m + k) 0 0 ((polarRotation (-θ) 0) ω)) x = (fun a => …) x
    simp only [back, realY_axial _ hx, zonal, axis, real_inner_comm x]
    --> ⊢ realY (m + k) m 0 x * (√(2 * ↑(m + k) + 1) * legendre (m + k) ⟪x, (polarRotation θ 0) ↑Dir.up⟫ / √(4 * π)) = √(4 * π) / √(2 * ↑(m + k) + 1) * ((2 * ↑(m + k) + 1) / (4 * π) * legendre (m + k) ⟪x, (polarRotation θ 0) ↑Dir.up⟫ * realY (m + k) m 0 x)
    field_simp
    --> ⊢ realY (m + k) m 0 x * √(2 * ↑(m + k) + 1) ^ 2 * … * 4 * π = realY (m + k) m 0 x * (2 * ↑(m + k) + 1) * … * √(4 * π) ^ 2
    rw [sq_sqrt (by positivity), sq_sqrt (by positivity)]
    --> ⊢ … * 4 * π = realY (m + k) m 0 x * (2 * ↑(m + k) + 1) * legendre (m + k) ⟪x, (polarRotation θ 0) ↑Dir.up⟫ * (4 * π)
    ring
  --> ⊢ √(4 * π) / √(2 * ↑(m + k) + 1) * realY (m + k) m 0 ↑(axis θ 0) = tiltFactor m k θ
  · rw [realY_of_unit (Dir.norm _), axis_eq, show 4 * π = 2 * (2 * π) by ring, tiltFactor,
      up_tilt_scale, up_gegenbauer_norm_eq, sqrt_div (by positivity)]
    simp [← Complex.ofReal_def, ← Complex.ofReal_pow, -Complex.ofReal_sin]
    --> ⊢ √2 * (√2 * √π) / √(2 * (↑m + ↑k) + 1) * (up_azimuth_norm m * sin θ ^ m * gegenbauer m k (cos θ) 1 / √(gegenbauerNorm m k) / (√2 * √π)) = up_azimuth_norm m * (√2 / √(2 * (↑m + ↑k) + 1) / √(gegenbauerNorm m k)) * (sin θ ^ m * gegenbauer m k (cos θ) 1)
    field_simp

@[fun_prop]
theorem continuous_tiltFactor : Continuous (tiltFactor m k) := by unfold tiltFactor; /-> ⊢ Continuous fun θ => up_tilt_scale m k * (sin θ ^ m * gegenbauer m k (cos θ) 1) -/ fun_prop

theorem tiltFactor_neg (θ : ℝ) : tiltFactor m k (-θ) = tiltFactor m k θ * (-1) ^ m := by
  rw [tiltFactor, tiltFactor, sin_neg, cos_neg]; /-> ⊢ up_tilt_scale m k * ((-sin θ) ^ m * gegenbauer m k (cos θ) 1) = up_tilt_scale m k * (sin θ ^ m * gegenbauer m k (cos θ) 1) * (-1) ^ m -/ ring

/-- Opposite heights give factors of the same size. -/
theorem abs_tiltFactor_congr {c' : ℝ} (h : c ^ 2 = c' ^ 2) (m k : ℕ) :
    |tiltFactor m k (arccos c)| = |tiltFactor m k (arccos c')| := by
  obtain rfl | rfl := sq_eq_sq_iff_eq_or_eq_neg.1 h <;>
    simp [tiltFactor, arccos_neg, gegenbauer_neg]

/-- The factors of one order are orthogonal. -/
theorem integral_tiltFactor_mul :
    ∫ c, tiltFactor m k (arccos c) * tiltFactor m l (arccos c) ∂heightMeasure =
      if k = l then up_azimuth_norm m ^ 2 / (2 * (m + k : ℕ) + 1) else 0 := by
  trans ∫ c, up_tilt_scale m k * up_tilt_scale m l *
    ((1 - c ^ 2) ^ m * gegenbauer m k c 1 * gegenbauer m l c 1) ∂heightMeasure
  --> ⊢ … = ∫ (c : ℝ), up_tilt_scale m k * up_tilt_scale m l * ((1 - c ^ 2) ^ m * gegenbauer m k c 1 * gegenbauer m l c 1) ∂heightMeasure
  · refine integral_congr_ae (ae_height.mono fun c hc => ?_)
    --> c : ℝ;  hc : c ∈ Set.Icc (-1) 1  ⊢ (fun c => …) c = (fun c => …) c
    have e := sin_sq (arccos c)
    --> e : sin (arccos c) ^ 2 = 1 - cos (arccos c) ^ 2
    simp only [tiltFactor, cos_arccos hc.1 hc.2] at e ⊢
    --> e : sin (arccos c) ^ 2 = 1 - c ^ 2
    --> ⊢ up_tilt_scale m k * (sin (arccos c) ^ m * gegenbauer m k c 1) * (up_tilt_scale m l * (sin (arccos c) ^ m * gegenbauer m l c 1)) = …
    rw [← e]; /-> ⊢ … = … * ((sin (arccos c) ^ 2) ^ m * gegenbauer m k c 1 * gegenbauer m l c 1) -/ ring
  --> ⊢ ∫ (c : ℝ), up_tilt_scale m k * up_tilt_scale m l * ((1 - c ^ 2) ^ m * gegenbauer m k c 1 * gegenbauer m l c 1) ∂heightMeasure = …
  rw [integral_const_mul, integral_height_real, integral_gegenbauer_mul]
  --> ⊢ … * ((if k = l then gegenbauerNorm m l else 0) / 2) = …
  split_ifs with h
  --> h : k = l
  --> ⊢ up_tilt_scale m k * up_tilt_scale m l * (gegenbauerNorm m l / 2) = up_azimuth_norm m ^ 2 / (2 * ↑(m + k) + 1)
  · have := gegenbauerNorm_pos m l
    --> this : 0 < gegenbauerNorm m l
    rw [h, ← sq, up_tilt_scale, up_gegenbauer_norm_eq, mul_pow, sq_sqrt (by positivity)]
    --> ⊢ up_azimuth_norm m ^ 2 * (2 / (2 * ↑(m + l) + 1) / gegenbauerNorm m l) * (gegenbauerNorm m l / 2) = up_azimuth_norm m ^ 2 / (2 * ↑(m + l) + 1)
    field
  --> h : ¬k = l  ⊢ up_tilt_scale m k * up_tilt_scale m l * (0 / 2) = 0
  · simp

/-- The cosines are orthogonal. -/
theorem integral_turn_cos_mul :
    ∫ φ, cos (m * φ) * cos (l * φ) ∂turnMeasure =
      if m = l then (up_azimuth_norm m ^ 2)⁻¹ else 0 := by
  have e := integral_azimuth_mul (m := m) (m' := l) two_pos two_pos (fun _ => rfl) 0
  --> e : ∫ (α : ℝ) in -π..π, azimuth m 0 α * azimuth l 0 (α - 0) = if m = l then 2 * π * cos (↑m * 0 - (↑0 - ↑0) * (π / 2)) else 0
  have pos (m) : 0 < up_azimuth_norm m := by unfold up_azimuth_norm; /-> ⊢ 0 < if m = 0 then 1 else √2 -/ positivity
  have wave (m φ) : azimuth m 0 φ = up_azimuth_norm m * cos (m * φ) := by
    rw [azimuth_eq two_pos, Nat.cast_zero, zero_mul, sub_zero]; /-> ⊢ (if m = 0 then 1 else √2) * cos (↑m * φ) = up_azimuth_norm m * cos (↑m * φ) -/ rfl
  simp only [wave, sub_zero, mul_mul_mul_comm _ (cos _), intervalIntegral.integral_const_mul] at e
  --> e : up_azimuth_norm m * up_azimuth_norm l * ∫ (x : ℝ) in -π..π, cos (↑m * x) * cos (↑l * x) = …
  rw [integral_turnMeasure, (eq_inv_mul_iff_mul_eq₀ (mul_pos (pos m) (pos l)).ne').2 e]
  --> ⊢ (2 * π)⁻¹ • ((up_azimuth_norm m * up_azimuth_norm l)⁻¹ * if m = l then 2 * π * cos (↑m * 0 - (↑0 - ↑0) * (π / 2)) else 0) = …
  split_ifs with h <;> simp [h, field]

/-! ### Complex tilts -/

theorem up_cosine_swell_eq (n : ℕ) : up_cosine_swell η n = cosh (η * n) := by
  rw [up_cosine_swell, one_div, ← exp_neg, ← cosh_eq]

/-- One step of a recurrence for the coefficients of a series. -/
theorem sum_recurrence {E : Type*} [AddCommGroup E] [Module ℝ E] (α β γ : ℝ) (x y z : ℕ → ℝ)
    (e : ℕ → E) :
    ∑ j ∈ range (N + 1), (α * x j + if j = 0 then 0 else β * y (j - 1) + γ * z (j - 1)) • e j =
      α • ∑ j ∈ range (N + 1), x j • e j +
        (β • ∑ j ∈ range N, y j • e (j + 1) + γ • ∑ j ∈ range N, z j • e (j + 1)) := by
  simp only [add_smul, sum_add_distrib, smul_sum, smul_smul, add_right_inj]
  --> ⊢ ∑ x ∈ range (N + 1), (if x = 0 then 0 else β * y (x - 1) + γ * z (x - 1)) • e x = ∑ x ∈ range N, (β * y x) • e (x + 1) + ∑ x ∈ range N, (γ * z x) • e (x + 1)
  simp [sum_range_succ', add_smul, sum_add_distrib]

/-- Up to its scale and a phase, a tilted harmonic is a polynomial in `z = exp (2 * θ * I)`. The
numerics find its coefficients by Gegenbauer's recurrence. -/
theorem sum_tilt_wave (z : ℂ) (h : m + k < N) :
    ∑ j ∈ range N, up_tilt_wave k m j • z ^ j =
      ((1 - z) / 2) ^ m * gegenbauer m k ((1 + z) / 2) z := by
  induction k using Nat.strong_induction_on generalizing N with | _ k ih
  --> ih : ∀ m_1 < k, ∀ {N : ℕ}, m + m_1 < N → ∑ j ∈ range N, up_tilt_wave m_1 m j • z ^ j = ((1 - z) / 2) ^ m * gegenbauer m m_1 ((1 + z) / 2) z
  unfold up_tilt_wave
  --> ⊢ ∑ x ∈ range N, (have rise := (↑k + ↑m - 1 / 2) / (↑k + 2 * ↑m); if k = 0 then (-1) ^ x * ↑(m.choose x) / 2 ^ m else rise * up_tilt_wave (k - 1) m x + if x = 0 then 0 else rise * up_tilt_wave (k - 1) m (x - 1) + (1 - 2 * rise) * up_tilt_wave (k - 2) m (x - 1)) • z ^ x = …
  obtain _ | k := k
  --> ih : ∀ m_1 < 0, …;  h : m + 0 < N
  --> ⊢ ∑ x ∈ range N, (have rise := (↑0 + ↑m - 1 / 2) / (↑0 + 2 * ↑m); if 0 = 0 then (-1) ^ x * ↑(m.choose x) / 2 ^ m else rise * up_tilt_wave (0 - 1) m x + if x = 0 then 0 else rise * up_tilt_wave (0 - 1) m (x - 1) + (1 - 2 * rise) * up_tilt_wave (0 - 2) m (x - 1)) • z ^ x = ((1 - z) / 2) ^ m * gegenbauer m 0 ((1 + z) / 2) z
  · rw [← sum_subset (range_mono h) fun j _ hj => by
        --> j : ℕ;  x✝ : j ∈ range N;  hj : j ∉ range (m + 0).succ
        --> ⊢ (have rise := (↑0 + ↑m - 1 / 2) / (↑0 + 2 * ↑m); if 0 = 0 then (-1) ^ j * ↑(m.choose j) / 2 ^ m else rise * up_tilt_wave (0 - 1) m j + if j = 0 then 0 else rise * up_tilt_wave (0 - 1) m (j - 1) + (1 - 2 * rise) * up_tilt_wave (0 - 2) m (j - 1)) • z ^ j = 0
        simp [Nat.choose_eq_zero_of_lt (show m < j by simpa using hj)],
      sub_eq_neg_add 1, div_pow, add_pow, gegenbauer, mul_one, sum_div]
    --> ⊢ ∑ x ∈ range (m + 0).succ, … = ∑ i ∈ range (m + 1), (-z) ^ i * 1 ^ (m - i) * ↑(m.choose i) / 2 ^ m
    exact sum_congr rfl fun j _ => by simp; /-> j : ℕ;  x✝ : j ∈ range (m + 1)  ⊢ (-1) ^ j * ↑(m.choose j) / 2 ^ m * z ^ j = (-z) ^ j * ↑(m.choose j) / 2 ^ m -/ ring
  --> ih : ∀ m_1 < k + 1, …;  h : m + (k + 1) < N
  --> ⊢ ∑ x ∈ range N, (have rise := (↑(k + 1) + ↑m - 1 / 2) / (↑(k + 1) + 2 * ↑m); if k + 1 = 0 then (-1) ^ x * ↑(m.choose x) / 2 ^ m else rise * up_tilt_wave (k + 1 - 1) m x + if x = 0 then 0 else rise * up_tilt_wave (k + 1 - 1) m (x - 1) + (1 - 2 * rise) * up_tilt_wave (k + 1 - 2) m (x - 1)) • z ^ x = ((1 - z) / 2) ^ m * gegenbauer m (k + 1) ((1 + z) / 2) z
  obtain _ | N := N; /-> h : m + (k + 1) < 0  ⊢ ∑ x ∈ range 0, … = … -/ omega
  --> h : m + (k + 1) < N + 1  ⊢ ∑ x ∈ range (N + 1), … = …
  simp only [k.add_one_ne_zero, ite_false, sum_recurrence, pow_succ, ← smul_mul_assoc _ _ z,
    ← sum_mul]
  --> ⊢ ((↑(k + 1) + ↑m - 1 / 2) / (↑(k + 1) + 2 * ↑m)) • ∑ j ∈ range (N + 1), up_tilt_wave (k + 1 - 1) m j • z ^ j + ((((↑(k + 1) + ↑m - 1 / 2) / (↑(k + 1) + 2 * ↑m)) • ∑ j ∈ range N, up_tilt_wave (k + 1 - 1) m j • z ^ j) * z + ((1 - 2 * ((↑(k + 1) + ↑m - 1 / 2) / (↑(k + 1) + 2 * ↑m))) • ∑ i ∈ range N, up_tilt_wave (k + 1 - 2) m i • z ^ i) * z) = …
  rw [ih, ih, ih]
  any_goals omega
  --> ⊢ … • (((1 - z) / 2) ^ m * gegenbauer m (k + 1 - 1) ((1 + z) / 2) z) + (… • (((1 - z) / 2) ^ m * gegenbauer m (k + 1 - 1) ((1 + z) / 2) z) * z + … • (((1 - z) / 2) ^ m * gegenbauer m (k + 1 - 2) ((1 + z) / 2) z) * z) = …
  have : (k + 1 + m * 2 : ℂ) ≠ 0 := mod_cast by omega
  obtain _ | k := k <;> simp [gegenbauer] at this ⊢
  --> ih : ∀ m_1 < 0 + 1, …;  h : m + (0 + 1) < N + 1;  this : ¬1 + ↑m * 2 = 0
  --> ⊢ (1 + ↑m - 2⁻¹) / (1 + 2 * ↑m) * ((1 - z) / 2) ^ m + ((1 + ↑m - 2⁻¹) / (1 + 2 * ↑m) * ((1 - z) / 2) ^ m * z + (1 - 2 * ((1 + ↑m - 2⁻¹) / (1 + 2 * ↑m))) * ((1 - z) / 2) ^ m * z) = ((1 - z) / 2) ^ m * ((1 + z) / 2)
  · field
  --> ih : ∀ m_1 < k + 1 + 1, …;  h : m + (k + 1 + 1) < N + 1;  this : ¬↑k + 1 + 1 + ↑m * 2 = 0  ⊢ (long)
  · rw [show (k + 2 * m + 2 : ℂ) = k + 1 + 1 + 2 * m by ring]; field

/-- The Fourier series of a tilted harmonic, which ends at its degree `m + k`. -/
theorem sum_tilt_wave_cos (θ : ℝ) :
    up_tilt_scale m k *
        ∑ j ∈ range (m + k + 1), up_tilt_wave k m j * cos ((2 * j - m - k) * θ + m * (π / 2)) =
      tiltFactor m k θ := by
  obtain ⟨z, hz⟩ : ∃ z, Complex.exp (θ * I) = z := ⟨_, rfl⟩
  have h₀ : z ≠ 0 := hz ▸ Complex.exp_ne_zero _
  have parts : (1 + z ^ 2) / 2 = z * cos θ ∧ (1 - z ^ 2) / 2 = z * sin θ / I := by
    push_cast [Complex.cos, Complex.sin, neg_mul, Complex.exp_neg, hz]; /-> ⊢ (1 + z ^ 2) / 2 = z * ((z + z⁻¹) / 2) ∧ (1 - z ^ 2) / 2 = z * ((z⁻¹ - z) * I / 2) / I -/ constructor <;> field
  have wave (j : ℕ) : cos ((2 * j - m - k) * θ + m * (π / 2)) =
      ((z ^ 2) ^ j * (I ^ m / z ^ (m + k))).re := by
    rw [← Complex.exp_pi_div_two_mul_I, ← hz, ← Complex.exp_ofReal_mul_I_re]
    --> ⊢ (Complex.exp (↑… * I)).re = ((Complex.exp (↑θ * I) ^ 2) ^ j * (Complex.exp (↑π / 2 * I) ^ m / Complex.exp (↑θ * I) ^ (m + k))).re
    simp only [← Complex.exp_nat_mul, ← Complex.exp_sub, ← Complex.exp_add]
    --> ⊢ … = (Complex.exp (↑j * (↑2 * (↑θ * I)) + (↑m * (↑π / 2 * I) - ↑(m + k) * (↑θ * I)))).re
    push_cast; /-> ⊢ (Complex.exp (((2 * ↑j - ↑m - ↑k) * ↑θ + ↑m * (↑π / 2)) * I)).re = (Complex.exp (↑j * (2 * (↑θ * I)) + (↑m * (↑π / 2 * I) - (↑m + ↑k) * (↑θ * I)))).re -/ ring_nf
  simp only [wave, ← smul_eq_mul (up_tilt_wave ..), ← Complex.smul_re, ← Complex.re_sum,
    ← smul_mul_assoc, ← sum_mul]
  --> ⊢ up_tilt_scale m k * ((∑ i ∈ range (m + k + 1), up_tilt_wave k m i • (z ^ 2) ^ i) * (I ^ m / z ^ (m + k))).re = tiltFactor m k θ
  rw [sum_tilt_wave _ (lt_add_one _), parts.1, parts.2, ← mul_one (z ^ 2), ← Complex.ofReal_one,
    gegenbauer_smul, tiltFactor, ← Complex.ofReal_re (sin θ ^ m * _)]
  --> ⊢ up_tilt_scale m k * ((z * ↑(sin θ) / I) ^ m * (z ^ k * ↑(gegenbauer m k (cos θ) 1)) * (I ^ m / z ^ (m + k))).re = up_tilt_scale m k * (↑(sin θ ^ m * gegenbauer m k (cos θ) 1)).re
  congr 2
  --> ⊢ … * (I ^ m / z ^ (m + k)) = ↑…
  push_cast [div_pow]; /-> ⊢ (z * Complex.sin ↑θ) ^ m / I ^ m * … * (I ^ m / z ^ (m + k)) = Complex.sin ↑θ ^ m * ↑(gegenbauer m k (cos θ) 1) -/ field

/-- A tilted harmonic as a series of cosines, in which opposite frequencies are gathered. -/
theorem exists_tilt_modes (h : m + k < N) :
    ∃ a : ℕ → ℝ, (∀ n, |a n| ≤ up_tilt_mode m k n) ∧
      ∀ θ, tiltFactor m k θ = ∑ n ∈ range N, a n * cos (n * θ + m * (π / 2)) := by
  have fold (j : ℕ) : ∃ s : ℝ, |s| = 1 ∧
      ∀ θ, cos ((2 * j - m - k) * θ + m * (π / 2)) =
        s * cos ((2 * j - (m + k) + (m + k - 2 * j) : ℕ) * θ + m * (π / 2)) := by
    obtain h | h := le_total (m + k) (2 * j)
    --> h : m + k ≤ 2 * j
    · exact ⟨1, by simp [h, sub_sub]⟩
    --> h : 2 * j ≤ m + k
    · refine ⟨_, abs_neg_one_pow m, fun θ => ?_⟩
      --> θ : ℝ  ⊢ … = (-1) ^ m * …
      rw [← cos_nat_mul_pi_sub, Nat.sub_eq_zero_of_le h]
      --> ⊢ cos ((2 * ↑j - ↑m - ↑k) * θ + ↑m * (π / 2)) = cos (↑m * π - (↑(0 + (m + k - 2 * j)) * θ + ↑m * (π / 2)))
      push_cast [h]; /-> ⊢ cos ((2 * ↑j - ↑m - ↑k) * θ + ↑m * (π / 2)) = cos (↑m * π - ((0 + (↑m + ↑k - 2 * ↑j)) * θ + ↑m * (π / 2))) -/ ring_nf
  choose s one fold using fold
  --> s : ℕ → ℝ;  one : ∀ (j : ℕ), |s j| = 1;  fold : ∀ (j : ℕ) (θ : ℝ), … = s j * …
  refine ⟨fun n => ∑ j ∈ range (m + k + 1),
      if 2 * j - (m + k) + (m + k - 2 * j) = n then
        up_tilt_scale m k * up_tilt_wave k m j * s j else 0,
    fun n => norm_sum_le_of_le (E := ℝ) _ fun j _ => by split_ifs <;> simp [one], fun θ => ?_⟩
  --> θ : ℝ
  --> ⊢ tiltFactor m k θ = ∑ n ∈ range N, (fun n => ∑ j ∈ range (m + k + 1), if 2 * j - (m + k) + (m + k - 2 * j) = n then up_tilt_scale m k * up_tilt_wave k m j * s j else 0) n * cos (↑n * θ + ↑m * (π / 2))
  simp only [← sum_tilt_wave_cos, sum_mul, mul_sum, fold, ite_mul, zero_mul, mul_assoc]
  --> ⊢ ∑ i ∈ range (m + k + 1), up_tilt_scale m k * (up_tilt_wave k m i * (s i * cos (↑(2 * i - (m + k) + (m + k - 2 * i)) * θ + ↑m * (π / 2)))) = ∑ x ∈ range N, ∑ x_1 ∈ range (m + k + 1), if 2 * x_1 - (m + k) + (m + k - 2 * x_1) = x then up_tilt_scale m k * (up_tilt_wave k m x_1 * (s x_1 * cos (↑x * θ + ↑m * (π / 2)))) else 0
  rw [sum_comm]
  --> ⊢ … = ∑ y ∈ range (m + k + 1), ∑ x ∈ range N, if 2 * y - (m + k) + (m + k - 2 * y) = x then up_tilt_scale m k * (up_tilt_wave k m y * (s y * cos (↑x * θ + ↑m * (π / 2)))) else 0
  exact sum_congr rfl fun j hj => by rw [sum_ite_eq, ite_eq_left (by rw [mem_range] at *; /-> j : ℕ;  hj : j < m + k + 1  ⊢ 2 * j - (m + k) + (m + k - 2 * j) < N -/ omega)]

/-- **The harmonics are almost orthogonal at complex tilts**, by Schur's test. -/
theorem hardy_sum_tiltFactor {c : ℕ → ℂ} {C : ℕ → ℝ} (hη : 0 < η) (hN : N ≤ up_tilt_degrees)
    (hc : ∀ k < N - m, ‖c k‖ ≤ C k) :
    Hardy η (∑ k ∈ range (N - m), C k ^ 2 * tiltSwell η m k)
      fun θ => ∑ k ∈ range (N - m), c k * tiltFactor m k θ := by
  choose! a le eq using fun k (hk : k ∈ range (N - m)) =>
    exists_tilt_modes ((Nat.add_lt_of_lt_sub' (mem_range.1 hk)).trans_le hN)
  -- The frequencies are orthogonal. Within each we use Cauchy–Schwarz, with the weights
  -- `cosh (η (m + k))`.
  --> a : ℕ → ℕ → ℝ;  le : ∀ k ∈ range (N - m), ∀ (n : ℕ), |a k n| ≤ up_tilt_mode m k n
  --> eq : ∀ k ∈ range (N - m), ∀ (θ : ℝ), tiltFactor m k θ = ∑ n ∈ range up_tilt_degrees, a k n * cos (↑n * θ + ↑m * (π / 2))
  refine (hardy_sum_cos (range up_tilt_degrees) hη (fun n _ => norm_sum_le_of_le _ fun k hk =>
      norm_mul_le_of_le (hc k (mem_range.1 hk)) ((Complex.norm_real _).trans_le (le k hk n)))
    (m * (π / 2))).mono ?_ fun θ => ?_
  --> ⊢ ∑ n ∈ range up_tilt_degrees, ((∑ b ∈ range (N - m), C b * up_tilt_mode m b n) * cosh (η * ↑n)) ^ 2 ≤ ∑ k ∈ range (N - m), C k ^ 2 * tiltSwell η m k
  · simp only [tiltSwell, up_cosine_swell_eq, mul_sum (range up_tilt_degrees), ← mul_assoc, mul_pow]
    --> ⊢ ∑ x ∈ range up_tilt_degrees, (∑ b ∈ range (N - m), C b * up_tilt_mode m b x) ^ 2 * cosh (η * ↑x) ^ 2 ≤ ∑ x ∈ range (N - m), ∑ x_1 ∈ range up_tilt_degrees, (C x ^ 2 * cosh (η * ↑(m + x)) * up_tilt_mode m x x_1 * ∑ x ∈ range (up_tilt_degrees - m), up_tilt_mode m x x_1 / cosh (η * ↑(m + x))) * cosh (η * ↑x_1) ^ 2
    refine (sum_le_sum fun n _ => ?_).trans_eq sum_comm
    --> n : ℕ;  x✝ : n ∈ range up_tilt_degrees
    --> ⊢ (∑ b ∈ range (N - m), C b * up_tilt_mode m b n) ^ 2 * cosh (η * ↑n) ^ 2 ≤ ∑ y ∈ range (N - m), (C y ^ 2 * cosh (η * ↑(m + y)) * up_tilt_mode m y n * ∑ x ∈ range (up_tilt_degrees - m), up_tilt_mode m x n / cosh (η * ↑(m + x))) * cosh (η * ↑n) ^ 2
    have pos (k) : 0 ≤ up_tilt_mode m k n := by unfold up_tilt_mode; /-> ⊢ 0 ≤ ∑ j ∈ range (m + k + 1), if 2 * j - (m + k) + (m + k - 2 * j) = n then |up_tilt_scale m k * up_tilt_wave k m j| else 0 -/ positivity
    rw [← sum_mul, ← sum_mul]
    --> ⊢ … ≤ ((∑ i ∈ range (N - m), C i ^ 2 * cosh (η * ↑(m + i)) * up_tilt_mode m i n) * …) * cosh (η * ↑n) ^ 2
    refine mul_le_mul_of_nonneg_right (le_mul_of_le_mul_of_nonneg_left
      (sum_sq_le_sum_mul_sum_of_sq_le_mul _ (fun k _ => ?_) (fun k _ => ?_) fun _ _ => le_of_eq ?eq)
      (sum_le_sum_of_subset_of_nonneg (range_mono (Nat.sub_le_sub_right hN m)) fun k _ _ => ?_)
      (sum_nonneg fun k _ => ?_)) (sq_nonneg _)
    case eq => field
    --> k : ℕ;  x✝ : k ∈ range (N - m)  ⊢ 0 ≤ C k ^ 2 * cosh (η * ↑(m + k)) * up_tilt_mode m k n
    all_goals have := pos k; positivity
  --> θ : ℝ
  --> ⊢ ∑ n ∈ range up_tilt_degrees, (∑ b ∈ range (N - m), c b * ↑(a b n)) * ↑(cos (↑n * θ + ↑m * (π / 2))) = …
  · simp only [sum_mul]
    --> ⊢ ∑ x ∈ range up_tilt_degrees, ∑ i ∈ range (N - m), c i * ↑(a i x) * ↑(cos (↑x * θ + ↑m * (π / 2))) = …
    exact sum_comm.trans (sum_congr rfl fun k hk => by
      --> k : ℕ;  hk : k ∈ range (N - m)
      --> ⊢ ∑ x ∈ range up_tilt_degrees, c k * ↑(a k x) * ↑(cos (↑x * θ + ↑m * (π / 2))) = c k * ↑(tiltFactor m k θ)
      simp only [eq k hk, Complex.ofReal_sum, Complex.ofReal_mul, mul_sum, mul_assoc])

end Jellium.TwoSided

end

end Jellium.Upper.TwoSided.Angles.Tilted

section Jellium.Upper.TwoSided.Angles.Isotropic

/-!
# Isotropic functions of two axes and a distance

Such a function depends only on the length of the distance, two tilts and an azimuth.

`byAngles` uses those variables. `IsIsotropic.integral_three` and `IsIsotropic.integral_two` reduce
the mean over all three directions to one over the three angles.
-/

open MeasureTheory Real Numerics Jellium.Math Jellium.Kick Jellium.Dipoles
open scoped Shortcuts ComplexConjugate RealInnerProductSpace

noncomputable section

namespace Jellium.TwoSided

/-- Along every circle of the sphere, `F` is at most `M` for imaginary parts up to `y`. -/
def OnCircles (y M : ℝ) (F : Space → ℂ) : Prop :=
  ∀ (U : Space ≃ₗᵢ[ℝ] Space) h,
    |h| < 1 → Strip (up_circle_width y h) (fun _ => M) fun θ => F (U (direction h θ))

/-- A function of two axes and a distance, which is unchanged by rotations and reflections, and is
conjugated when both axes are reversed. -/
structure IsIsotropic (f : Space × Space → Space → ℂ) : Prop where
  continuous : Continuous fun p : (Space × Space) × Space => f p.1 p.2
  invariant (U : Space ≃ₗᵢ[ℝ] Space) n n' x : f (U n, U n') (U x) = f (n, n') x
  reverse n n' x : f (-n, -n') x = conj (f (n, n') x)

/-- At the distance `r`, `f` is at most `M i` if axis `i` has an imaginary part below `y i`. -/
structure IsSmoothAt (f : Space × Space → Space → ℂ) (r : ℝ) (y M : ℕ → ℝ) : Prop
    extends IsIsotropic f where
  first (n' : Dir) : OnCircles (y 0) (M 0) fun n => f (n, n') (onAxis r)
  second (n : Dir) : OnCircles (y 1) (M 1) fun n' => f (n, n') (onAxis r)

/-- `f` at the distance `r`, by its angles. -/
def byAngles (f : Space × Space → Space → ℂ) (r θ θ' φ : ℝ) : ℂ :=
  f (axis θ 0, axis θ' φ) (onAxis r)

variable {f g : Space × Space → Space → ℂ} {F : Space → ℂ} {r y M θ : ℝ}

theorem smul_up (r : ℝ) : r • Dir.up.1 = onAxis r := by ext; /-> i✝ : Fin 3  ⊢ (r • ↑Dir.up).ofLp i✝ = (onAxis r).ofLp i✝ -/ simp [onAxis, Dir.up]

/-- The mean over the sphere, by the height and the azimuth. -/
theorem integral_dir_axis (h : Continuous F) :
    ∫ n, F n ∂𝕊 = ∫ c, ∫ φ, F (axis (arccos c) φ) ∂turnMeasure ∂heightMeasure :=
  have ⟨_, le⟩ := (isCompact_sphere 0 1).exists_bound_of_continuousOn h.continuousOn
  (integral_dir_eq h.measurable fun n => le n n.2).trans
    (integral_congr_ae (ae_height.mono fun c hc => by
      --> ⊢ (fun c => (∫ (φ : ℝ) in -π..π, F (direction c φ)) / (2 * ↑π)) c = (fun c => ∫ (φ : ℝ), F ↑(axis (arccos c) φ) ∂turnMeasure) c
      simp only [integral_turnMeasure, axis_arccos hc]; /-> ⊢ (∫ (φ : ℝ) in -π..π, F (direction c φ)) / (2 * ↑π) = (2 * π)⁻¹ • ∫ (φ : ℝ) in -π..π, F (direction c φ) -/ simp [div_eq_inv_mul]))

namespace OnCircles

variable (h : OnCircles y M F)
include h

/-- The bound along a meridian. -/
theorem meridian (φ : ℝ) : Strip (up_circle_width y 0) (fun _ => M) fun θ => F (axis θ φ) := by
  obtain ⟨U, h₀, h₁⟩ := exists_isometry_pair (x := axis (π / 2) 0) (y := axis (π / 2) (π / 2))
    (x' := axis 0 0) (y' := axis (π / 2) φ) (by simp) (by simp) (by simp [axis_eq, inner_space])
  --> U : Space ≃ₗᵢ[ℝ] Space;  h₀ : U ↑(axis (π / 2) 0) = ↑(axis 0 0)
  --> h₁ : U ↑(axis (π / 2) (π / 2)) = ↑(axis (π / 2) φ)
  refine (h U 0 (by simp)).congr fun θ => congrArg F ?_
  --> θ : ℝ  ⊢ U (direction 0 θ) = ↑(axis θ φ)
  rw [show direction 0 θ = cos θ • (axis (π / 2) 0).1 + sin θ • (axis (π / 2) (π / 2)).1 by
      ext i; /-> i : Fin 3  ⊢ (direction 0 θ).ofLp i = (cos θ • ↑(axis (π / 2) 0) + sin θ • ↑(axis (π / 2) (π / 2))).ofLp i -/ fin_cases i <;> simp [axis_eq, direction],
    map_add, map_smul, map_smul, h₀, h₁]
  --> ⊢ cos θ • ↑(axis 0 0) + sin θ • ↑(axis (π / 2) φ) = ↑(axis θ φ)
  ext i; /-> i : Fin 3  ⊢ (cos θ • ↑(axis 0 0) + sin θ • ↑(axis (π / 2) φ)).ofLp i = (↑(axis θ φ)).ofLp i -/ fin_cases i <;> simp [axis_eq]

/-- The bound along a circle of latitude. A small circle has a wide strip. -/
theorem latitude {c : ℝ} (hc : |c| < 1) :
    Strip (up_circle_width y c) (fun _ => M) fun φ => F (axis (arccos c) φ) :=
  (h (.refl ..) c hc).congr fun φ => congrArg F (axis_arccos (abs_le.1 hc.le) φ).symm

end OnCircles

namespace IsIsotropic

variable (h : IsIsotropic f)
include h

theorem mul (h' : IsIsotropic g) : IsIsotropic fun p x => f p x * g p x :=
  ⟨h.1.mul h'.1, by simp only [h.2, h'.2, implies_true], by simp [h.3, h'.3]⟩

/-- By reflection, the function is even in the azimuth. -/
theorem neg_azimuth (θ θ' φ : ℝ) : byAngles f r θ θ' (-φ) = byAngles f r θ θ' φ := by
  refine (h.2 (ℝ ∙ (.single 1 1 : Space))ᗮ.reflection _ _ _).symm.trans
      (congrArg₂ f (Prod.ext ?_ ?_) ?_) <;> ext i <;> fin_cases i <;>
    simp [Submodule.reflection_orthogonal_apply, Submodule.reflection_singleton_apply, axis_eq,
      onAxis, inner_space, two_mul]

/-- Both axes may be turned about their distance. -/
theorem turn_both {θ' φ : ℝ} {n n' : Space} (α : ℝ) (e : n = axis θ α)
    (e' : n' = axis θ' (φ + α)) : f (n, n') (onAxis r) = byAngles f r θ θ' φ := by
  have key (θ φ) : (axis θ (φ + α)).1 = polarRotation 0 α (axis θ φ) := by
    simp [polarRotation_apply, polarRotationFun, axis_eq, cos_add, sin_add]; /-> ⊢ sin θ * (cos φ * cos α - sin φ * sin α) = cos α * (sin θ * cos φ) - sin α * (sin θ * sin φ) ∧ sin θ * (sin φ * cos α + cos φ * sin α) = sin α * (sin θ * cos φ) + cos α * (sin θ * sin φ) -/ constructor <;> ring
  rw [byAngles, ← h.2 (polarRotation 0 α) (axis θ 0), ← key, ← key, zero_add, e, e']
  --> ⊢ f (↑(axis θ α), ↑(axis θ' (φ + α))) (onAxis r) = f (↑(axis θ α), ↑(axis θ' (φ + α))) ((polarRotation 0 α) (onAxis r))
  exact congrArg _ (by ext i; /-> i : Fin 3  ⊢ (onAxis r).ofLp i = ((polarRotation 0 α) (onAxis r)).ofLp i -/ fin_cases i <;> simp [polarRotation_apply, polarRotationFun, onAxis])

/-- Reversing both heights conjugates the function. -/
theorem neg_heights (c c' φ : ℝ) :
    byAngles f r (arccos (-c)) (arccos (-c')) φ = conj (byAngles f r (arccos c) (arccos c') φ) := by
  refine (h.turn_both π ?_ ?_).symm.trans (h.3 _ _ _) <;> ext i <;> fin_cases i <;>
    simp [axis_eq, arccos_neg]

/-- The mean over the second axis depends only on the angle between the first and the distance. -/
theorem integral_second {n m : Space} (hn : ‖n‖ = 1) (hm : ‖m‖ = 1) (e : ⟪n, m⟫ = cos θ) :
    ∫ n', f (n, n') (r • m) ∂𝕊 =
      ∫ c', ∫ φ, byAngles f r θ (arccos c') φ ∂turnMeasure ∂heightMeasure := by
  have hf := h.1
  --> hf : Continuous fun p => f p.1 p.2
  obtain ⟨U, rfl, rfl⟩ := exists_isometry_pair ((axis θ 0).norm.trans hn.symm)
    (Dir.up.norm.trans hm.symm) (by rw [e]; /-> ⊢ ⟪↑(axis θ 0), ↑Dir.up⟫ = cos θ -/ simp [axis_eq, inner_space, Dir.up])
  --> U : Space ≃ₗᵢ[ℝ] Space;  hn : ‖U ↑(axis θ 0)‖ = 1;  hm : ‖U ↑Dir.up‖ = 1
  --> e : ⟪U ↑(axis θ 0), U ↑Dir.up⟫ = cos θ  ⊢ ∫ (n' : Dir), f (U ↑(axis θ 0), ↑n') (r • U ↑Dir.up) ∂𝕊 = …
  rw [← integral_dir_comp U fun n' => f (_, n') _, ← map_smul, smul_up]
  --> ⊢ ∫ (n : Dir), f (U ↑(axis θ 0), U ↑n) (U (onAxis r)) ∂𝕊 = …
  simp only [h.2]
  --> ⊢ ∫ (n : Dir), f (↑(axis θ 0), ↑n) (onAxis r) ∂𝕊 = …
  exact integral_dir_axis (F := fun n' => f (_, n') _) (by fun_prop)

/-- In the mean over both axes, the direction of the distance doesn't matter. -/
theorem integral_three :
    ∫ p, f (p.1.1, p.1.2) (r • p.2) ∂(Measure.prod 𝕊 𝕊).prod 𝕊 =
      ∫ n, ∫ n', f (n, n') (onAxis r) ∂𝕊 ∂𝕊 := by
  have hf := h.1
  --> hf : Continuous fun p => f p.1 p.2
  refine (integral_prod_symm _ (integrable_of_continuous _)).trans
    (integral_eq_const (.of_forall fun m => ?_))
  --> m : Dir  ⊢ ∫ (x : Dir × Dir), f (↑(x, m).1.1, ↑(x, m).1.2) (r • ↑(x, m).2) ∂𝕊.prod 𝕊 = …
  obtain ⟨U, hU⟩ : ∃ U : Space ≃ₗᵢ[ℝ] Space, U m = Dir.up := ⟨_, Submodule.reflection_sub (by simp)⟩
  rw [integral_prod _ (integrable_of_continuous _), ← smul_up, ← hU, ← map_smul, eq_comm,
    ← integral_dir_comp U fun n => ∫ n', f (n, n') _ ∂𝕊]
  --> ⊢ ∫ (n : Dir), ∫ (n' : Dir), f (U ↑n, ↑n') (U (r • ↑m)) ∂𝕊 ∂𝕊 = ∫ (x : Dir), ∫ (y : Dir), f (↑((x, y), m).1.1, ↑((x, y), m).1.2) (r • ↑((x, y), m).2) ∂𝕊 ∂𝕊
  exact integral_congr_ae (.of_forall fun n =>
    (integral_dir_comp U fun n' => f (U n, n') _).symm.trans (by simp only [h.2]))

/-- The mean over both axes is one over two heights and one azimuth. -/
theorem integral_two :
    ∫ n, ∫ n', f (n, n') (onAxis r) ∂𝕊 ∂𝕊 = ∫ c,
      ∫ c', ∫ φ, byAngles f r (arccos c) (arccos c') φ ∂turnMeasure ∂heightMeasure ∂heightMeasure :=
  have hf := h.1
  (integral_dir_axis (F := fun n => ∫ n', f (n, n') _ ∂𝕊) continuous_compact_mean).trans <|
    integral_congr_ae <| .of_forall fun c => integral_eq_const <| .of_forall fun α =>
      smul_up r ▸
        h.integral_second (Dir.norm _) (Dir.norm _) (by simp [axis_eq, inner_space, Dir.up])

end IsIsotropic

end Jellium.TwoSided

end

end Jellium.Upper.TwoSided.Angles.Isotropic

section Jellium.Upper.TwoSided.Angles.Degrees

/-!
# Leaving out high degrees of the Coulomb energy

A part of the energy that has degree `l` in an axis sees only that degree of a correlation. The
latter is small in `L²`, because its square is a Legendre coefficient of the autocorrelation, which
is analytic in twice the strip. The norm of the former follows from the formula of Funk and Hecke.

The result is `norm_sum_bipolar_le`.
-/

open MeasureTheory Real Finset Numerics Jellium.Kick Jellium.Math Jellium.Dipoles
open Complex (I)
open scoped Shortcuts ComplexConjugate RealInnerProductSpace

noncomputable section

namespace Jellium.TwoSided

/-- The bilinear form on the sphere with the kernel `K`. -/
def zonalForm (K : ℝ → ℝ) (F G : Dir → ℂ) : ℂ :=
  ∫ p, K ⟪p.1.1, p.2⟫ * (F p.1 * G p.2) ∂Measure.prod 𝕊 𝕊

/-- For the Legendre polynomial of a degree, this is the mean square of the coefficients of `F`. -/
def zonalPower (K : ℝ → ℝ) (F : Dir → ℂ) : ℂ := zonalForm K F fun n => conj (F n)

/-- A function of two axes, of the degrees `a` and `b`. -/
def bipolar (a b : ℕ) (Φ : Dir → ℂ) (p : Dir × Dir) : ℂ :=
  ∫ ω, Φ ω * (zonal a ⟪ω.1, p.1⟫ * zonal b ⟪ω.1, p.2⟫) ∂𝕊

variable {a b l n : ℕ} {y M S : ℝ}

@[fun_prop]
theorem continuous_bipolar {Φ : Dir → ℂ} (h : Continuous Φ) : Continuous (bipolar a b Φ) :=
  continuous_compact_mean

/-- The formula of Funk and Hecke, for a Legendre polynomial. -/
theorem integral_dir_mul_legendre {Φ : ℝ → ℂ} (hΦ : Continuous Φ) (l : ℕ) (x y : Dir) :
    ∫ ω, Φ ⟪x.1, ω⟫ * legendre l ⟪y.1, ω⟫ ∂𝕊 =
      (∫ c, Φ c * legendre l c ∂heightMeasure) * legendre l ⟪x.1, y⟫ := by
  obtain ⟨k, e⟩ : ∃ k : ℤ → ℂ, ∀ ω : Dir,
      legendre l ⟪y.1, ω⟫ = ∑ m ∈ Icc (-l : ℤ) l, k m * solidY l m ω :=
    ⟨fun m => (4 * π / (2 * l + 1) : ℝ) * conj (solidY l m y), fun ω => by
      --> ω : Dir
      --> ⊢ ↑(legendre l ⟪↑y, ↑ω⟫) = ∑ m ∈ Icc (-↑l) ↑l, (fun m => ↑(4 * π / (2 * ↑l + 1)) * (starRingEnd ℂ) (solidY l m ↑y)) m * solidY l m ↑ω
      simp only [mul_assoc, ← mul_sum, sum_conj_solidY_mul l y.norm ω.norm, ← Complex.ofReal_mul]
      --> ⊢ ↑(legendre l ⟪↑y, ↑ω⟫) = ↑(4 * π / (2 * ↑l + 1) * ((2 * ↑l + 1) / (4 * π) * legendre l ⟪↑y, ↑ω⟫))
      exact congrArg _ (by field)⟩
  rw [real_inner_comm, integral_height]
  --> ⊢ … = (∫ (c : ℝ) in -1..1, Φ c * ↑(legendre l c)) / 2 * ↑(legendre l ⟪↑y, ↑x⟫)
  simp only [e, mul_sum, mul_left_comm _ (k _), mul_comm _ (legendre l _ : ℂ)]
  --> ⊢ ∫ (ω : Dir), ∑ x_1 ∈ Icc (-↑l) ↑l, k x_1 * (Φ ⟪↑x, ↑ω⟫ * solidY l x_1 ↑ω) ∂𝕊 = ∑ x_1 ∈ Icc (-↑l) ↑l, k x_1 * ((∫ (c : ℝ) in -1..1, ↑(legendre l c) * Φ c) / 2 * solidY l x_1 ↑x)
  refine (integral_finsetSum _ fun _ _ => integrable_dir).trans (sum_congr rfl fun m hm => ?_)
  --> m : ℤ;  hm : m ∈ Icc (-↑l) ↑l
  --> ⊢ ∫ (a : Dir), k m * (Φ ⟪↑x, ↑a⟫ * solidY l m ↑a) ∂𝕊 = k m * (… * solidY l m ↑x)
  rw [integral_const_mul, integral_dir fun ω => Φ ⟪x.1, ω⟫ * solidY l m ω,
    integral_mul_solidY hΦ x.norm (by rw [mem_Icc] at hm; omega), Complex.real_smul]
  --> ⊢ k m * (↑(4 * π)⁻¹ * ((2 * ↑π * ∫ (t : ℝ) in -1..1, ↑(legendre l t) * Φ t) * solidY l m ↑x)) = …
  push_cast; /-> ⊢ k m * ((4 * ↑π)⁻¹ * …) = … -/ field

/-- Axial harmonics of different degrees are orthogonal, even about different axes. -/
theorem integral_dir_zonal_mul (x y : Dir) :
    ∫ ω, (zonal a ⟪x.1, ω⟫ * zonal b ⟪y.1, ω⟫ : ℂ) ∂𝕊 =
      (if a = b then 1 else 0) * legendre b ⟪x.1, y⟫ := by
  simp only [← integral_zonal_mul, zonal.eq_1 b, Complex.ofReal_mul, ← mul_assoc]
  --> ⊢ ∫ (ω : Dir), ↑(zonal a ⟪↑x, ↑ω⟫) * ↑√(2 * ↑b + 1) * ↑(legendre b ⟪↑y, ↑ω⟫) ∂𝕊 = (∫ (c : ℝ), ↑(zonal a c) * ↑√(2 * ↑b + 1) * ↑(legendre b c) ∂heightMeasure) * ↑(legendre b ⟪↑x, ↑y⟫)
  exact integral_dir_mul_legendre (Φ := fun c => zonal a c * √(2 * b + 1)) (by fun_prop) b x y

/-- A Legendre polynomial is a positive kernel, by the addition theorem. -/
theorem norm_zonalForm_sq_le {F G : Dir → ℂ} (hF : Continuous F) (hG : Continuous G) {B : ℝ}
    (h : ‖zonalPower (legendre l) G‖ ≤ B) :
    ‖zonalForm (legendre l) F G‖ ^ 2 ≤ (zonalPower (legendre l) F).re * B := by
  obtain ⟨s, Y, hY, e⟩ : ∃ (s : Finset (ℕ × ℕ)) (Y : ℕ × ℕ → Dir → ℝ),
      (∀ i, Continuous (Y i)) ∧ ∀ x y : Dir, legendre l ⟪x.1, y⟫ = ∑ i ∈ s, Y i x * Y i y :=
    ⟨range (l + 1) ×ˢ range 2, fun i x => √(4 * π / (2 * l + 1)) * realY l i.1 i.2 x, by fun_prop,
      fun x y => by
        --> x y : Dir
        --> ⊢ legendre l ⟪↑x, ↑y⟫ = ∑ i ∈ range (l + 1) ×ˢ range 2, (fun i x => √(4 * π / (2 * ↑l + 1)) * realY l i.1 i.2 ↑x) i x * (fun i x => √(4 * π / (2 * ↑l + 1)) * realY l i.1 i.2 ↑x) i y
        simp only [mul_mul_mul_comm _ (realY ..), ← mul_sum, sum_product]
        --> ⊢ legendre l ⟪↑x, ↑y⟫ = √(4 * π / (2 * ↑l + 1)) * √(4 * π / (2 * ↑l + 1)) * ∑ x_1 ∈ range (l + 1), ∑ x_2 ∈ range 2, realY l x_1 x_2 ↑x * realY l x_1 x_2 ↑y
        rw [sum_realY_mul l x.norm y.norm, mul_self_sqrt (by positivity)]
        --> ⊢ legendre l ⟪↑x, ↑y⟫ = 4 * π / (2 * ↑l + 1) * ((2 * ↑l + 1) / (4 * π) * legendre l ⟪↑x, ↑y⟫)
        field⟩
  have form {F G : Dir → ℂ} (hF : Continuous F) (hG : Continuous G) :
      zonalForm (legendre l) F G = ∑ i ∈ s, (∫ x, Y i x * F x ∂𝕊) * ∫ x, Y i x * G x ∂𝕊 := by
    push_cast [zonalForm, e, sum_mul, ← integral_prod_mul, mul_mul_mul_comm _ (F _)]
    --> ⊢ ∫ (p : Dir × Dir), ∑ i ∈ s, ↑(Y i p.1) * ↑(Y i p.2) * (F p.1 * G p.2) ∂𝕊.prod 𝕊 = ∑ x ∈ s, ∫ (z : Dir × Dir), ↑(Y x z.1) * ↑(Y x z.2) * (F z.1 * G z.2) ∂𝕊.prod 𝕊
    exact integral_finsetSum _ fun _ _ => integrable_of_continuous _
  have power {F : Dir → ℂ} (hF : Continuous F) :
      (zonalPower (legendre l) F).re = ∑ i ∈ s, ‖∫ x, Y i x * F x ∂𝕊‖ ^ 2 := by
    rw [zonalPower, form hF (by fun_prop), ← Complex.ofReal_re (∑ i ∈ s, _)]
    --> ⊢ (∑ i ∈ s, (∫ (x : Dir), ↑(Y i x) * F x ∂𝕊) * ∫ (x : Dir), ↑(Y i x) * (starRingEnd ℂ) (F x) ∂𝕊).re = (↑(∑ i ∈ s, …)).re
    push_cast [← Complex.mul_conj', ← integral_conj, map_mul, Complex.conj_ofReal]
    --> ⊢ … = (∑ x ∈ s, (∫ (x_1 : Dir), ↑(Y x x_1) * F x_1 ∂𝕊) * ∫ (x_1 : Dir), ↑(Y x x_1) * (starRingEnd ℂ) (F x_1) ∂𝕊).re
    rfl
  grw [power hF, ← h, ← Complex.re_le_norm (zonalPower ..), power hG, ← sum_mul_sq_le_sq_mul_sq,
    form hF hG, norm_sum_le_of_le _ fun _ _ => norm_mul_le _ _]

/-! ### The norm of the energy -/

/-- The Clebsch-Gordan series for a product of two Legendre polynomials, with the coefficients that
the numerics find by recurrence. -/
theorem sum_product_share {s N : ℕ} (c : ℝ) (hs : 2 * b ≤ s) (hN : b < N) :
    ∑ n ∈ range N, up_product_share b s n • legendre (s - 2 * n) c =
      legendre b c * legendre (s - b) c := by
  induction b using Nat.strong_induction_on generalizing N s with | _ b ih
  --> ih : ∀ m < b, ∀ {s N : ℕ}, 2 * m ≤ s → m < N → ∑ n ∈ range N, up_product_share m s n • legendre (s - 2 * n) c = legendre m c * legendre (s - m) c
  unfold up_product_share
  --> ⊢ ∑ x ∈ range N, (have a := ↑(s - b); have rise := (2 - 1 / ↑b) / (2 * a + 1); if b = 0 then ↑(if x = 0 then 1 else 0) else rise * (a + 1) * up_product_share (b - 1) s x + if x = 0 then 0 else rise * a * up_product_share (b - 1) (s - 2) (x - 1) + (1 / ↑b - 1) * up_product_share (b - 2) (s - 2) (x - 1)) • legendre (s - 2 * x) c = legendre b c * legendre (s - b) c
  obtain _ | b := b
  --> ih : ∀ m < 0, ∀ {s N : ℕ}, 2 * m ≤ s → m < N → ∑ n ∈ range N, up_product_share m s n • legendre (s - 2 * n) c = legendre m c * legendre (s - m) c
  --> hs : 2 * 0 ≤ s;  hN : 0 < N
  --> ⊢ ∑ x ∈ range N, (have a := ↑(s - 0); have rise := (2 - 1 / ↑0) / (2 * a + 1); if 0 = 0 then ↑(if x = 0 then 1 else 0) else rise * (a + 1) * up_product_share (0 - 1) s x + if x = 0 then 0 else rise * a * up_product_share (0 - 1) (s - 2) (x - 1) + (1 / ↑0 - 1) * up_product_share (0 - 2) (s - 2) (x - 1)) • legendre (s - 2 * x) c = legendre 0 c * legendre (s - 0) c
  · simp [hN, legendre, gegenbauer]
  --> ih : ∀ m < b + 1, …;  hs : 2 * (b + 1) ≤ s;  hN : b + 1 < N
  --> ⊢ ∑ x ∈ range N, (have a := ↑(s - (b + 1)); have rise := (2 - 1 / ↑(b + 1)) / (2 * a + 1); if b + 1 = 0 then ↑(if x = 0 then 1 else 0) else rise * (a + 1) * up_product_share (b + 1 - 1) s x + if x = 0 then 0 else rise * a * up_product_share (b + 1 - 1) (s - 2) (x - 1) + (1 / ↑(b + 1) - 1) * up_product_share (b + 1 - 2) (s - 2) (x - 1)) • legendre (s - 2 * x) c = legendre (b + 1) c * legendre (s - (b + 1)) c
  obtain _ | N := N; /-> hN : b + 1 < 0  ⊢ ∑ x ∈ range 0, … = … -/ omega
  --> hN : b + 1 < N + 1  ⊢ ∑ x ∈ range (N + 1), … = …
  simp only [b.add_one_ne_zero, ite_false, sum_recurrence, Nat.add_sub_cancel,
    show ∀ n, s - 2 * (n + 1) = s - 2 - 2 * n by omega]
  --> ⊢ ((2 - 1 / ↑(b + 1)) / (2 * ↑(s - (b + 1)) + 1) * (↑(s - (b + 1)) + 1)) • ∑ j ∈ range (N + 1), up_product_share b s j • legendre (s - 2 * j) c + (((2 - 1 / ↑(b + 1)) / (2 * ↑(s - (b + 1)) + 1) * ↑(s - (b + 1))) • ∑ x ∈ range N, up_product_share b (s - 2) x • legendre (s - 2 - 2 * x) c + (1 / ↑(b + 1) - 1) • ∑ x ∈ range N, up_product_share (b + 1 - 2) (s - 2) x • legendre (s - 2 - 2 * x) c) = …
  rw [ih, ih, ih]
  any_goals omega
  --> ⊢ … • (legendre b c * legendre (s - b) c) + (… • (legendre b c * legendre (s - 2 - b) c) + (1 / ↑(b + 1) - 1) • (legendre (b + 1 - 2) c * legendre (s - 2 - (b + 1 - 2)) c)) = …
  obtain ⟨a, e₀, e₁, e₂⟩ : ∃ a, s - 2 - b = a ∧ s - (b + 1) = a + 1 ∧ s - b = a + 2 :=
    ⟨_, rfl, by omega⟩
  rw [e₀, e₁, e₂]
  --> ⊢ ((2 - 1 / ↑(b + 1)) / (2 * ↑(a + 1) + 1) * (↑(a + 1) + 1)) • (legendre b c * legendre (a + 2) c) + (((2 - 1 / ↑(b + 1)) / (2 * ↑(a + 1) + 1) * ↑(a + 1)) • (legendre b c * legendre a c) + …) = legendre (b + 1) c * legendre (a + 1) c
  obtain _ | b := b
  --> ih : ∀ m < 0 + 1, …;  hs : 2 * (0 + 1) ≤ s;  hN : 0 + 1 < N + 1;  e₀ : s - 2 - 0 = a
  --> e₁ : s - (0 + 1) = a + 1;  e₂ : s - 0 = a + 2
  --> ⊢ ((2 - 1 / ↑(0 + 1)) / (2 * ↑(a + 1) + 1) * (↑(a + 1) + 1)) • (legendre 0 c * legendre (a + 2) c) + (((2 - 1 / ↑(0 + 1)) / (2 * ↑(a + 1) + 1) * ↑(a + 1)) • (legendre 0 c * legendre a c) + (1 / ↑(0 + 1) - 1) • (legendre (0 + 1 - 2) c * legendre (s - 2 - (0 + 1 - 2)) c)) = legendre (0 + 1) c * legendre (a + 1) c
  · simp [legendre, gegenbauer]; field_simp; /-> ⊢ (2 - 1) * ((↑a + 1 + 1) * ((2 * ↑a + 3) * c * gegenbauer 0 (a + 1) c 1 - (↑a + 1) * gegenbauer 0 a c 1) + (↑a + 1) * gegenbauer 0 a c 1 * (↑a + 2)) = (2 * (↑a + 1) + 1) * c * gegenbauer 0 (a + 1) c 1 * (↑a + 2) -/ grobner
  --> ih : ∀ m < b + 1 + 1, …;  hs : 2 * (b + 1 + 1) ≤ s;  hN : b + 1 + 1 < N + 1;  e₀ : s - 2 - (b + 1) = a
  --> e₁ : s - (b + 1 + 1) = a + 1;  e₂ : s - (b + 1) = a + 2
  --> ⊢ ((2 - 1 / ↑(b + 1 + 1)) / (2 * ↑(a + 1) + 1) * (↑(a + 1) + 1)) • (legendre (b + 1) c * legendre (a + 2) c) + (((2 - 1 / ↑(b + 1 + 1)) / (2 * ↑(a + 1) + 1) * ↑(a + 1)) • (legendre (b + 1) c * legendre a c) + (1 / ↑(b + 1 + 1) - 1) • (legendre (b + 1 + 1 - 2) c * legendre (s - 2 - (b + 1 + 1 - 2)) c)) = legendre (b + 1 + 1) c * legendre (a + 1) c
  · simp [show s - 2 - b = a + 1 by omega, legendre, gegenbauer]; field_simp; grobner

/-- The power of an axial function is the squared modulus of its Legendre coefficient. -/
theorem zonalPower_axial {Φ : ℝ → ℂ} (hΦ : Continuous Φ) (x : Dir) :
    zonalPower (legendre l) (Φ ⟪x.1, ·⟫) = (‖∫ c, Φ c * legendre l c ∂heightMeasure‖ ^ 2 : ℝ) := by
  rw [zonalPower, zonalForm, integral_prod _ (integrable_of_continuous _)]
  --> ⊢ ∫ (x_1 : Dir), ∫ (y : Dir), ↑(legendre l ⟪↑(x_1, y).1, ↑(x_1, y).2⟫) * (Φ ⟪↑x, ↑(x_1, y).1⟫ * (starRingEnd ℂ) (Φ ⟪↑x, ↑(x_1, y).2⟫)) ∂𝕊 ∂𝕊 = …
  simp only [mul_rotate' (legendre .. : ℂ), integral_const_mul,
    integral_dir_mul_legendre (Φ := fun c => conj (Φ c)) hΦ.star]
  --> ⊢ ∫ (x_1 : Dir), Φ ⟪↑x, ↑x_1⟫ * ((∫ (c : ℝ), (starRingEnd ℂ) (Φ c) * ↑(legendre l c) ∂heightMeasure) * ↑(legendre l ⟪↑x, ↑x_1⟫)) ∂𝕊 = …
  simp only [mul_left_comm (Φ _), integral_const_mul]
  --> ⊢ … * ∫ (a : Dir), Φ ⟪↑x, ↑a⟫ * ↑(legendre l ⟪↑x, ↑a⟫) ∂𝕊 = …
  rw [integral_dir_inner (f := fun c => Φ c * legendre l c) (by fun_prop)]
  --> ⊢ … * … = ↑(‖∫ (c : ℝ), Φ c * ↑(legendre l c) ∂heightMeasure‖ ^ 2)
  simp [← Complex.conj_mul', ← integral_conj]

/-- The Legendre coefficients of plane waves are Bessel functions. -/
theorem integral_waves_mul_legendre (w x : ℕ → ℝ) :
    ∫ c, (∑ j ∈ range n, w j * cis (x j * c)) * legendre l c ∂heightMeasure =
      I ^ l * (∑ j ∈ range n, w j * bessel l (x j) : ℝ) := by
  push_cast [sum_mul, mul_sum, mul_assoc]
  --> ⊢ ∫ (c : ℝ), ∑ x_1 ∈ range n, ↑(w x_1) * (cis (x x_1 * c) * ↑(legendre l c)) ∂heightMeasure = ∑ i ∈ range n, I ^ l * (↑(w i) * ↑(bessel l (x i)))
  refine (integral_finsetSum _ fun _ _ => integrable_height).trans (sum_congr rfl fun j _ => ?_)
  --> j : ℕ;  x✝ : j ∈ range n
  --> ⊢ ∫ (a : ℝ), ↑(w j) * (cis (x j * a) * ↑(legendre l a)) ∂heightMeasure = I ^ l * (↑(w j) * ↑(bessel l (x j)))
  trans w j * (segmentFourier (legendre l) (x j) / 2)
  --> ⊢ … = ↑(w j) * (segmentFourier (legendre l) ↑(x j) / 2)
  · rw [integral_const_mul, integral_height]
    --> ⊢ ↑(w j) * ((∫ (c : ℝ) in -1..1, cis (x j * c) * ↑(legendre l c)) / 2) = …
    simp only [segmentFourier, cis, mul_comm (Complex.exp _), Complex.ofReal_mul, mul_assoc]
  --> ⊢ ↑(w j) * (segmentFourier (legendre l) ↑(x j) / 2) = I ^ l * (↑(w j) * ↑(bessel l (x j)))
  · rw [segmentFourier_legendre, ofReal_bessel]; /-> ⊢ ↑(w j) * (2 * I ^ l * cbessel l ↑(x j) / 2) = I ^ l * (↑(w j) * cbessel l ↑(x j)) -/ ring

/-- **The squared norm of the degrees `a` and `b`** of a sum of waves. -/
theorem norm_zonalPower_le {w x B : ℕ → ℝ} (e : Dir)
    (h : ∀ i, |∑ j ∈ range n, w j * bessel (a + b - 2 * i) (x j)| ≤ B i) :
    ‖zonalPower (legendre a * legendre b) fun ω => ∑ j ∈ range n, w j * cis (x j * ⟪e.1, ω⟫)‖ ≤
      ∑ i ∈ range (min a b + 1), |up_product_share (min a b) (a + b) i| * B i ^ 2 := by
  have expand (c) := (sum_product_share (s := a + b) c (by omega) (lt_add_one (min a b))).trans
    (c := (legendre a * legendre b) c) (by obtain h | h := le_total a b <;> simp [h, mul_comm])
  --> expand : ∀ (c : ℝ), ∑ n ∈ range (min a b + 1), up_product_share (min a b) (a + b) n • legendre (a + b - 2 * n) c = (legendre a * legendre b) c
  simp only [zonalPower, zonalForm, ← expand, Complex.ofReal_sum, sum_mul (range (_ + 1))]
  --> ⊢ ‖∫ (p : Dir × Dir), ∑ i ∈ range (min a b + 1), ↑(… • legendre (a + b - 2 * i) ⟪↑p.1, ↑p.2⟫) * ((∑ j ∈ range n, ↑(w j) * cis (x j * ⟪↑e, ↑p.1⟫)) * (starRingEnd ℂ) (∑ j ∈ range n, ↑(w j) * cis (x j * ⟪↑e, ↑p.2⟫))) ∂𝕊.prod 𝕊‖ ≤ ∑ i ∈ range (min a b + 1), |up_product_share (min a b) (a + b) i| * B i ^ 2
  rw [integral_finsetSum _ fun _ _ => integrable_of_continuous _]
  --> ⊢ ‖∑ i ∈ range (min a b + 1), ∫ (a_1 : Dir × Dir), ↑(… • legendre (a + b - 2 * i) ⟪↑a_1.1, ↑a_1.2⟫) * ((∑ j ∈ range n, ↑(w j) * cis (x j * ⟪↑e, ↑a_1.1⟫)) * (starRingEnd ℂ) (∑ j ∈ range n, ↑(w j) * cis (x j * ⟪↑e, ↑a_1.2⟫))) ∂𝕊.prod 𝕊‖ ≤ …
  refine norm_sum_le_of_le _ fun i _ => ?_
  --> i : ℕ;  x✝ : i ∈ range (min a b + 1)
  --> ⊢ ‖∫ (a_1 : Dir × Dir), ↑(up_product_share (min a b) (a + b) i • legendre (a + b - 2 * i) ⟪↑a_1.1, ↑a_1.2⟫) * ((∑ j ∈ range n, ↑(w j) * cis (x j * ⟪↑e, ↑a_1.1⟫)) * (starRingEnd ℂ) (∑ j ∈ range n, ↑(w j) * cis (x j * ⟪↑e, ↑a_1.2⟫))) ∂𝕊.prod 𝕊‖ ≤ |up_product_share (min a b) (a + b) i| * B i ^ 2
  simp only [smul_eq_mul, Complex.ofReal_mul, mul_assoc, integral_const_mul]
  --> ⊢ ‖↑(up_product_share (min a b) (a + b) i) * ∫ (a_1 : Dir × Dir), ↑(legendre (a + b - 2 * i) ⟪↑a_1.1, ↑a_1.2⟫) * … ∂𝕊.prod 𝕊‖ ≤ …
  refine norm_mul_le_of_le (Complex.norm_real _).le
    ((congrArg norm (zonalPower_axial (Φ := fun c => ∑ j ∈ range n, w j * cis (x j * c))
      (by fun_prop) e)).trans_le ?_)
  --> ⊢ ‖↑(‖∫ (c : ℝ), (∑ j ∈ range n, ↑(w j) * cis (x j * c)) * ↑(legendre (a + b - 2 * i) c) ∂heightMeasure‖ ^ 2)‖ ≤ B i ^ 2
  simp only [integral_waves_mul_legendre, Complex.norm_real, norm_pow, norm_mul, Complex.norm_I,
    one_pow, one_mul, norm_norm]
  --> ⊢ ‖∑ j ∈ range n, w j * bessel (a + b - 2 * i) (x j)‖ ^ 2 ≤ B i ^ 2
  exact pow_le_pow_left₀ (norm_nonneg _) (h i) 2

/-! ### The high degrees of an analytic function -/

namespace OnCircles

variable {F : Space → ℂ} (h : OnCircles y M F) (hF : Continuous F)
include h hF

/-- In the autocorrelation, each factor takes half of a complex angle. -/
theorem exists_correlation :
    ∃ C, IsCyclic (2 * up_circle_width y 0) ((M * M) ^ 2) C ∧
      zonalPower (legendre l) (F ·) = ∫ c, legendre l c * C (arccos c) ∂heightMeasure := by
  -- Correlate `F` in two directions, and average over rotations. Then only their angle matters.
  obtain ⟨X, _, _, _, _, μ, _, R, hR, inv⟩ := exists_random_rotation
  --> X : Type;  w✝⁴ : MetricSpace X;  w✝³ : CompactSpace X;  w✝² : MeasurableSpace X;  w✝¹ : BorelSpace X
  --> μ : Measure X;  w✝ : IsProbabilityMeasure μ;  R : X → Space ≃ₗᵢ[ℝ] Space
  --> hR : Continuous fun p => (R p.1) p.2
  --> inv : ∀ (U : Space ≃ₗᵢ[ℝ] Space) (F : (Space ≃ₗᵢ[ℝ] Space) → ℂ), ∫ (x : X), F (R x * U) ∂μ = ∫ (x : X), F (R x) ∂μ
  obtain ⟨G, hG, e⟩ : ∃ G : X → Space → ℂ, Continuous ↿G ∧ ∀ x n, G x n = F (R x n) :=
    ⟨fun x n => F (R x n), hF.comp hR, fun _ _ => rfl⟩
  let A (n n') := ∫ x, G x n * conj (G x n') ∂μ
  let C (t : ℝ) := A (direction 0 (2⁻¹ * t)) (direction 0 (-2⁻¹ * t))
  have unit (t) : ‖direction 0 t‖ = 1 := by simp [norm_direction]
  have angle (t : ℝ) : ⟪direction 0 (2⁻¹ * t), direction 0 (-2⁻¹ * t)⟫ = cos t := by
    simp [inner_space, direction, ← sub_eq_add_neg, ← cos_add, ← two_mul]
  have same {n n' t} (hn : ‖n‖ = 1) (hn' : ‖n'‖ = 1) (ht : cos t = ⟪n, n'⟫) : A n n' = C t := by
    obtain ⟨U, rfl, rfl⟩ :=
      exists_isometry_pair ((unit _).trans hn.symm) ((unit _).trans hn'.symm) ((angle t).trans ht)
    --> U : Space ≃ₗᵢ[ℝ] Space;  hn : ‖U (direction 0 (2⁻¹ * t))‖ = 1;  hn' : ‖U (direction 0 (-2⁻¹ * t))‖ = 1
    --> ht : cos t = ⟪U (direction 0 (2⁻¹ * t)), U (direction 0 (-2⁻¹ * t))⟫
    --> ⊢ A (U (direction 0 (2⁻¹ * t))) (U (direction 0 (-2⁻¹ * t))) = C t
    simp only [C, A, e]
    --> ⊢ ∫ (x : X), F ((R x) (U (direction 0 (2⁻¹ * t)))) * (starRingEnd ℂ) (F ((R x) (U (direction 0 (-2⁻¹ * t))))) ∂μ = ∫ (x : X), F ((R x) (direction 0 (2⁻¹ * t))) * (starRingEnd ℂ) (F ((R x) (direction 0 (-2⁻¹ * t)))) ∂μ
    exact inv U fun V => F (V _) * conj (F (V _))
  -- Place them symmetrically on a great circle, so that each moves by half of that angle.
  have half (x) {c : ℝ} (hc : |c| = 2⁻¹) :
      Strip (2 * up_circle_width y 0) (fun _ => M) fun t => G x (direction 0 (c * t)) := by
    simpa only [zero_add, e] using (h (R x) 0 (by simp)).comp_affine (c := c) 0 (by simp [hc])
  --> half : ∀ (x : X) {c : ℝ}, |c| = 2⁻¹ → Strip (2 * up_circle_width y 0) (fun x => M) fun t => G x (direction 0 (c * t))
  have hC : Strip _ (fun _ => M * M) C :=
    .average (fun x => (half x (by simp)).mul (half x (by simp)).conjugate)
      fun _ => Continuous.measurable (by fun_prop)
  --> hC : Strip (2 * up_circle_width y 0) (fun x => M * M) C
  refine ⟨C, ⟨hC.hardy, fun t => same (unit _) (unit _) (by rw [angle, cos_add_two_pi]),
    fun t => same (unit _) (unit _) (by rw [angle, cos_neg])⟩, ?_⟩
  --> ⊢ (zonalPower (legendre l) fun x => F ↑x) = ∫ (c : ℝ), ↑(legendre l c) * C (arccos c) ∂heightMeasure
  replace hC := hC.continuous
  -- Rotations keep the power in the degree `l`, so it is a Legendre coefficient of the average.
  --> hC : Continuous C
  calc _ = ∫ x, zonalPower (legendre l) (G x ·) ∂μ :=
      (integral_eq_const (.of_forall fun x => ?_)).symm
    _ = ∫ p, legendre l ⟪p.1.1, p.2⟫ * C (arccos ⟪p.1.1, p.2⟫) ∂Measure.prod 𝕊 𝕊 :=
      (integral_integral_swap (integrable_of_continuous _)).trans
        (integral_congr_ae (.of_forall fun p => ?_))
    _ = _ := (integral_prod _ (integrable_of_continuous _)).trans (integral_eq_const
      (.of_forall (integral_dir_inner (f := fun c => legendre l c * C (arccos c)) (by fun_prop))))
  --> x : X  ⊢ (zonalPower (legendre l) fun x_1 => G x ↑x_1) = zonalPower (legendre l) fun x => F ↑x
  · let P (n n' : Space) := legendre l ⟪n, n'⟫ * (F n * conj (F n'))
    simp only [zonalPower, zonalForm]
    --> ⊢ ∫ (p : Dir × Dir), ↑(legendre l ⟪↑p.1, ↑p.2⟫) * (G x ↑p.1 * (starRingEnd ℂ) (G x ↑p.2)) ∂𝕊.prod 𝕊 = ∫ (p : Dir × Dir), ↑(legendre l ⟪↑p.1, ↑p.2⟫) * (F ↑p.1 * (starRingEnd ℂ) (F ↑p.2)) ∂𝕊.prod 𝕊
    rw [integral_prod _ (integrable_of_continuous _), integral_prod _ (integrable_of_continuous _)]
    --> ⊢ ∫ (x_1 : Dir), ∫ (y : Dir), ↑(legendre l ⟪↑(x_1, y).1, ↑(x_1, y).2⟫) * (G x ↑(x_1, y).1 * (starRingEnd ℂ) (G x ↑(x_1, y).2)) ∂𝕊 ∂𝕊 = ∫ (x : Dir), ∫ (y : Dir), ↑(legendre l ⟪↑(x, y).1, ↑(x, y).2⟫) * (F ↑(x, y).1 * (starRingEnd ℂ) (F ↑(x, y).2)) ∂𝕊 ∂𝕊
    refine (integral_congr_ae (.of_forall fun n => .trans ?_ (integral_dir_comp (R x) (P _)))).trans
      (integral_dir_comp (R x) fun n => ∫ n', P n n' ∂𝕊)
    --> n : Dir
    --> ⊢ ∫ (y : Dir), ↑(legendre l ⟪↑(n, y).1, ↑(n, y).2⟫) * (G x ↑(n, y).1 * (starRingEnd ℂ) (G x ↑(n, y).2)) ∂𝕊 = ∫ (n_1 : Dir), P ((R x) ↑n) ((R x) ↑n_1) ∂𝕊
    simp only [P, e, (R x).inner_map_map]
  --> p : Dir × Dir
  --> ⊢ (fun y => ∫ (x : X), ↑(legendre l ⟪↑y.1, ↑y.2⟫) * ((fun x_1 => G x ↑x_1) y.1 * (fun n => (starRingEnd ℂ) ((fun x_1 => G x ↑x_1) n)) y.2) ∂μ) p = (fun p => ↑(legendre l ⟪↑p.1, ↑p.2⟫) * C (arccos ⟪↑p.1, ↑p.2⟫)) p
  · obtain ⟨low, high⟩ := abs_le.1 ((p.2.abs_inner_le _).trans_eq p.1.norm)
    --> low : -1 ≤ ⟪↑p.1, ↑p.2⟫;  high : ⟪↑p.1, ↑p.2⟫ ≤ 1
    exact (integral_const_mul ..).trans (congrArg _ (same p.1.norm p.2.norm (cos_arccos low high)))

/-- **The part of degree `l` is small.** -/
theorem norm_zonalPower_le (hS : ∀ n : Dir, ‖F n‖ ≤ S) :
    ‖zonalPower (legendre l) (F ·)‖ ≤
      (min (M * up_degree_size (up_circle_width y 0) l) (S * √(2 * l + 1)) / √(2 * l + 1)) ^ 2 := by
  rw [min_def']
  --> ⊢ … ≤ ((if S * √(2 * ↑l + 1) ≤ M * … then S * √(2 * ↑l + 1) else M * up_degree_size (up_circle_width y 0) l) / √(2 * ↑l + 1)) ^ 2
  split
  --> h✝ : S * √(2 * ↑l + 1) ≤ M * up_degree_size (up_circle_width y 0) l
  --> ⊢ ‖zonalPower (legendre l) fun x => F ↑x‖ ≤ (S * √(2 * ↑l + 1) / √(2 * ↑l + 1)) ^ 2
  · have small (n n' : Dir) : ‖(legendre l ⟪n.1, n'⟫ : ℂ)‖ ≤ 1 :=
      (Complex.norm_real _).trans_le (abs_legendre_le l (by simpa using n'.abs_inner_le n))
    refine (norm_integral_le_of_norm_le_const (.of_forall fun p =>
      norm_mul_le_of_le (small ..)
        (norm_mul_le_of_le (hS _) ((norm_star _).trans_le (hS _))))).trans_eq ?_
    --> ⊢ 1 * (S * S) * (𝕊.prod 𝕊).real Set.univ = (S * √(2 * ↑l + 1) / √(2 * ↑l + 1)) ^ 2
    rw [probReal_univ]
    --> ⊢ 1 * (S * S) * 1 = (S * √(2 * ↑l + 1) / √(2 * ↑l + 1)) ^ 2
    field
  -- The autocorrelation is near a polynomial of lower degree, whose Legendre coefficient vanishes.
  --> h✝ : ¬S * √(2 * ↑l + 1) ≤ M * up_degree_size (up_circle_width y 0) l
  --> ⊢ ‖zonalPower (legendre l) fun x => F ↑x‖ ≤ (M * up_degree_size (up_circle_width y 0) l / √(2 * ↑l + 1)) ^ 2
  obtain ⟨C, hC, e⟩ := h.exists_correlation (l := l) hF
  --> C : ℝ → ℂ;  hC : IsCyclic (2 * up_circle_width y 0) ((M * M) ^ 2) C
  --> e : (zonalPower (legendre l) fun x => F ↑x) = ∫ (c : ℝ), ↑(legendre l c) * C (arccos c) ∂heightMeasure
  obtain ⟨a, ha⟩ := hC.exists_zonalSum l
  --> a : ℕ → ℂ
  --> ha : ∀ (θ : ℝ), ‖C θ - zonalSum l a (cos θ)‖ ≤ √((M * M) ^ 2) * up_circle_error (up_circle_width y 0) l
  have cont := hC.1.continuous
  --> cont : Continuous C
  have key := (normLe_zonal l).norm_mean_le (g := fun c => C (arccos c) - zonalSum l a c)
    (ae_height.mono fun c hc => by simpa only [cos_arccos hc.1 hc.2] using ha (arccos c))
  --> key : ‖∫ (x : ℝ), ↑(zonal l x) * (C (arccos x) - zonalSum l a x) ∂heightMeasure‖ ≤ 1 * (√((M * M) ^ 2) * up_circle_error (up_circle_width y 0) l)
  simp only [mul_sub] at key
  --> key : ‖∫ (x : ℝ), ↑(zonal l x) * C (arccos x) - ↑(zonal l x) * zonalSum l a x ∂heightMeasure‖ ≤ …
  rw [integral_sub integrable_height integrable_height, integral_mul_zonalSum (by fun_prop),
    sum_eq_zero fun k hk => by simp [integral_zonal_mul, (mem_range.1 hk).ne']] at key
  --> key : ‖∫ (a : ℝ), ↑(zonal l a) * C (arccos a) ∂heightMeasure - 0‖ ≤ …
  simp only [zonal, Complex.ofReal_mul, mul_assoc, integral_const_mul, ← e, sub_zero] at key
  --> key : ‖↑√(2 * ↑l + 1) * zonalPower (legendre l) fun x => F ↑x‖ ≤ …
  rw [norm_mul, Complex.norm_of_nonneg (sqrt_nonneg _), ← le_div_iff₀' (by positivity)] at key
  --> key : ‖…‖ ≤ … / √(2 * ↑l + 1)
  grw [key, div_pow, mul_pow M (up_degree_size ..), up_degree_size, sq_sqrt', ← le_max_left,
    sqrt_sq (mul_self_nonneg M)]
  --> ⊢ 1 * (M * M * up_circle_error (up_circle_width y 0) l) / √(2 * ↑l + 1) ≤ M ^ 2 * (√(2 * ↑l + 1) * up_circle_error (up_circle_width y 0) l) / √(2 * ↑l + 1) ^ 2
  exact le_of_eq (by field)

end OnCircles

/-- **What a smooth correlation makes of the degree `a`**, with all degrees of the other axis. -/
theorem norm_sum_bipolar_le {f : Space × Space → ℂ} {Φ : ℕ → Dir → ℂ} {N : ℕ → ℝ}
    (hf : Continuous f) (h : ∀ n' : Dir, OnCircles y M fun n => f (n, n'))
    (hS : ∀ n' n : Dir, ‖f (n, n')‖ ≤ S) (hΦ : ∀ b, Continuous (Φ b))
    (hN : ∀ b < n, ‖zonalPower (legendre a * legendre b) (Φ b)‖ ≤ N b) :
    ‖∑ b ∈ range n, ∫ p, bipolar a b (Φ b) p * f (p.1, p.2) ∂Measure.prod 𝕊 𝕊‖ ≤
      √(∑ b ∈ range n, N b) *
        min (M * up_degree_size (up_circle_width y 0) a) (S * √(2 * a + 1)) := by
  -- The degrees of the second axis are orthogonal, so their powers add.
  let U (n' ω : Dir) := ∑ b ∈ range n, Φ b ω * zonal b ⟪ω.1, n'⟫
  have hU : Continuous ↿U := by unfold U; /-> ⊢ Continuous ↿fun n' ω => ∑ b ∈ range n, Φ b ω * ↑(zonal b ⟪↑ω, ↑n'⟫) -/ fun_prop
  have power : ∫ n', zonalPower (legendre a) (U n') ∂𝕊 =
      ∑ b ∈ range n, zonalPower (legendre a * legendre b) (Φ b) := by
    refine (integral_integral_swap (integrable_of_continuous _)).trans
      ((integral_congr_ae (.of_forall fun p => ?_)).trans
        (integral_finsetSum _ fun _ _ => integrable_of_continuous _))
    --> p : Dir × Dir
    --> ⊢ ∫ (x : Dir), ↑(legendre a ⟪↑p.1, ↑p.2⟫) * (U x p.1 * (fun n => (starRingEnd ℂ) (U x n)) p.2) ∂𝕊 = ∑ i ∈ range n, ↑((legendre a * legendre i) ⟪↑p.1, ↑p.2⟫) * (Φ i p.1 * (fun n => (starRingEnd ℂ) (Φ i n)) p.2)
    simp only [integral_const_mul, U, map_sum, map_mul, Complex.conj_ofReal, sum_mul_sum,
      mul_mul_mul_comm _ (zonal .. : ℂ)]
    --> ⊢ ↑(legendre a ⟪↑p.1, ↑p.2⟫) * ∫ (a : Dir), ∑ x ∈ range n, ∑ x_1 ∈ range n, Φ x p.1 * (starRingEnd ℂ) (Φ x_1 p.2) * (↑(zonal x ⟪↑p.1, ↑a⟫) * ↑(zonal x_1 ⟪↑p.2, ↑a⟫)) ∂𝕊 = ∑ x ∈ range n, ↑((legendre a * legendre x) ⟪↑p.1, ↑p.2⟫) * (Φ x p.1 * (starRingEnd ℂ) (Φ x p.2))
    rw [integral_finsetSum _ fun _ _ => integrable_dir, mul_sum]
    --> ⊢ ∑ i ∈ range n, ↑(legendre a ⟪↑p.1, ↑p.2⟫) * ∫ (a : Dir), ∑ x ∈ range n, Φ i p.1 * (starRingEnd ℂ) (Φ x p.2) * (↑(zonal i ⟪↑p.1, ↑a⟫) * ↑(zonal x ⟪↑p.2, ↑a⟫)) ∂𝕊 = …
    refine sum_congr rfl fun b hb => ?_
    --> b : ℕ;  hb : b ∈ range n
    --> ⊢ ↑(legendre a ⟪↑p.1, ↑p.2⟫) * ∫ (a : Dir), ∑ x ∈ range n, Φ b p.1 * (starRingEnd ℂ) (Φ x p.2) * (↑(zonal b ⟪↑p.1, ↑a⟫) * ↑(zonal x ⟪↑p.2, ↑a⟫)) ∂𝕊 = ↑((legendre a * legendre b) ⟪↑p.1, ↑p.2⟫) * (Φ b p.1 * (starRingEnd ℂ) (Φ b p.2))
    rw [integral_finsetSum _ fun _ _ => integrable_dir]
    --> ⊢ ↑(legendre a ⟪↑p.1, ↑p.2⟫) * ∑ i ∈ range n, ∫ (a : Dir), Φ b p.1 * (starRingEnd ℂ) (Φ i p.2) * (↑(zonal b ⟪↑p.1, ↑a⟫) * ↑(zonal i ⟪↑p.2, ↑a⟫)) ∂𝕊 = …
    simp only [integral_const_mul, integral_dir_zonal_mul, boole_mul, mul_ite, mul_zero, sum_ite_eq,
      ite_eq_left hb, Pi.mul_apply, Complex.ofReal_mul]
    --> ⊢ ↑(legendre a ⟪↑p.1, ↑p.2⟫) * (Φ b p.1 * (starRingEnd ℂ) (Φ b p.2) * ↑(legendre b ⟪↑p.1, ↑p.2⟫)) = ↑(legendre a ⟪↑p.1, ↑p.2⟫) * ↑(legendre b ⟪↑p.1, ↑p.2⟫) * …
    ring
  -- Use Cauchy's inequality within the degree `a` of the first axis, and then over the second.
  have hi : Integrable (fun n' => zonalPower (legendre a) (U n')) 𝕊 :=
    integrable_dir continuous_compact_mean
  have key := (NormLe.of_sq_le (f := fun n' => zonalForm (legendre a) (U n') fun n => f (n, n'))
    (Continuous.aestronglyMeasurable continuous_compact_mean) (hi.re.mul_const _)
    (.of_forall fun n' => norm_zonalForm_sq_le (by fun_prop) (by fun_prop)
      ((h n').norm_zonalPower_le (by fun_prop) (hS n')))
    ((integral_mul_const ..).trans_le (mul_le_mul_of_nonneg_right
      ((integral_re hi).trans_le
        ((Complex.re_le_norm _).trans (power ▸ norm_sum_le_of_le _ (hN · <| mem_range.1 ·))))
      (sq_nonneg _)))).norm_mean_le
    (.of_forall fun _ => (Complex.norm_of_nonneg (sqrt_nonneg (2 * a + 1))).le)
  --> key : ‖∫ (x : Dir), (zonalForm (legendre a) (U x) fun n => f (↑n, ↑x)) * ↑√(2 * ↑a + 1) ∂𝕊‖ ≤ √((∑ b ∈ range n, N b) * (min (M * up_degree_size (up_circle_width y 0) a) (S * √(2 * ↑a + 1)) / √(2 * ↑a + 1)) ^ 2) * √(2 * ↑a + 1)
  have hM : 0 ≤ M := (norm_nonneg _).trans (((h .up).meridian 0).norm_le 0)
  have := (norm_nonneg _).trans (hS .up .up)
  --> this : 0 ≤ S
  rw [sqrt_mul' _ (sq_nonneg _), sqrt_sq (by unfold up_degree_size; positivity), mul_assoc,
    div_mul_cancel₀ _ (by positivity)] at key
  -- What this bounds is our sum, with the integrals in another order.
  --> key : … ≤ √(∑ b ∈ range n, N b) * …
  rw [← integral_finsetSum _ fun _ _ => integrable_of_continuous _,
    integral_prod_symm _ (integrable_of_continuous _)]
  --> ⊢ ‖∫ (y : Dir), ∫ (x : Dir), ∑ i ∈ range n, bipolar a i (Φ i) (x, y) * f (↑(x, y).1, ↑(x, y).2) ∂𝕊 ∂𝕊‖ ≤ …
  refine (congrArg norm (integral_congr_ae (.of_forall fun n' => ?_))).trans_le key
  --> n' : Dir
  --> ⊢ ∫ (x : Dir), ∑ i ∈ range n, bipolar a i (Φ i) (x, n') * f (↑(x, n').1, ↑(x, n').2) ∂𝕊 = (zonalForm (legendre a) (U n') fun n => f (↑n, ↑n')) * ↑√(2 * ↑a + 1)
  simp only [zonalForm, bipolar, ← integral_mul_const]
  --> ⊢ ∫ (x : Dir), ∑ i ∈ range n, ∫ (a_1 : Dir), Φ i a_1 * (↑(zonal a ⟪↑a_1, ↑x⟫) * ↑(zonal i ⟪↑a_1, ↑n'⟫)) * f (↑x, ↑n') ∂𝕊 ∂𝕊 = ∫ (a_1 : Dir × Dir), ↑(legendre a ⟪↑a_1.1, ↑a_1.2⟫) * (U n' a_1.1 * f (↑a_1.2, ↑n')) * ↑√(2 * ↑a + 1) ∂𝕊.prod 𝕊
  rw [integral_prod_symm _ (integrable_of_continuous _)]
  --> ⊢ … = ∫ (y : Dir), ∫ (x : Dir), ↑(legendre a ⟪↑(x, y).1, ↑(x, y).2⟫) * (U n' (x, y).1 * f (↑(x, y).2, ↑n')) * ↑√(2 * ↑a + 1) ∂𝕊 ∂𝕊
  refine integral_congr_ae (.of_forall fun n =>
    (integral_finsetSum _ fun _ _ => integrable_dir).symm.trans
      (integral_congr_ae (.of_forall fun ω => ?_)))
  --> hN : ∀ b < n✝, ‖zonalPower (legendre a * legendre b) (Φ b)‖ ≤ N b
  --> power : ∫ (n' : Dir), zonalPower (legendre a) (U n') ∂𝕊 = ∑ b ∈ range n✝, zonalPower (legendre a * legendre b) (Φ b)
  --> key : … ≤ √(∑ b ∈ range n✝, N b) * …;  n ω : Dir
  --> ⊢ (fun a_1 => ∑ i ∈ range n✝, Φ i a_1 * (↑(zonal a ⟪↑a_1, ↑n⟫) * ↑(zonal i ⟪↑a_1, ↑n'⟫)) * f (↑n, ↑n')) ω = (fun x => ↑(legendre a ⟪↑(x, n).1, ↑(x, n).2⟫) * (U n' (x, n).1 * f (↑(x, n).2, ↑n')) * ↑√(2 * ↑a + 1)) ω
  push_cast [U, sum_mul, mul_sum, zonal]
  --> ⊢ ∑ x ∈ range n✝, Φ x ω * (↑√(2 * ↑a + 1) * ↑(legendre a ⟪↑ω, ↑n⟫) * (↑√(2 * ↑x + 1) * ↑(legendre x ⟪↑ω, ↑n'⟫))) * f (↑n, ↑n') = ∑ i ∈ range n✝, ↑(legendre a ⟪↑ω, ↑n⟫) * (Φ i ω * (↑√(2 * ↑i + 1) * ↑(legendre i ⟪↑ω, ↑n'⟫)) * f (↑n, ↑n')) * ↑√(2 * ↑a + 1)
  exact sum_congr rfl fun _ _ => by ring

end Jellium.TwoSided

end

end Jellium.Upper.TwoSided.Angles.Degrees

section Jellium.Upper.TwoSided.Angles.Grid

/-!
# The grid of three angles

We replace the means over two tilts and an azimuth by sums, one after another. The integrand is a
known series times an analytic function. The series costs only its root mean square, over the
angle itself and the later ones. A small ring needs few azimuths, because its strip is wide.

A *ring* consists of the nodes with the same two tilts. `IsSmoothAt.isCyclic_first`,
`IsSmoothAt.isCyclic_second` and `IsSmoothAt.norm_third_sub_le` treat the three angles, and
`IsTiltRule.abs_sub_angleSum_le` adds their errors.
-/

open MeasureTheory Real Finset Numerics Jellium.Math
open scoped Shortcuts ComplexConjugate

noncomputable section

namespace Jellium.TwoSided

/-- A finite series in the tilts of two axes and in the azimuth between them. -/
def tiltSeries (L L' : ℕ) (c : ℕ → ℕ → ℕ → ℂ) (θ θ' φ : ℝ) : ℂ :=
  ∑ m ∈ range (min L L'), (∑ l ∈ range (L' - m),
    (∑ k ∈ range (L - m), c m k l * tiltFactor m k θ) * tiltFactor m l θ') * cos (m * φ)

/-- The sum of `F` over half of a grid of tilts, where ring `(i, j)` has `T i j` azimuths. -/
def angleSum (q q' : ℕ) (T : ℕ → ℕ → ℕ) (F : ℝ → ℝ → ℝ → ℂ) : ℝ :=
  ∑ i ∈ range (up_rule_size q / 2),
    up_weight q i * ∑ j ∈ range (up_rule_size q'),
      up_weight q' j * ((∑ k ∈ range (T i j),
        (F (arccos (up_node q i)) (arccos (up_node q' j)) (up_turn_angle (T i j) k)).re) / T i j)

variable {L L' q q' : ℕ} {c : ℕ → ℕ → ℕ → ℂ} {η B r θ θ' : ℝ}

/-- The midpoint rule for a series times `f`. From the order `K` on we use the trivial bound. -/
theorem norm_turn_series_sub_le {f : ℝ → ℂ} {a : ℕ → ℂ} {Y : ℕ → ℝ} {K N : ℕ}
    (h : Strip η (fun _ => B) f) (hp : f.Periodic (2 * π)) (he : ∀ φ, f (-φ) = f φ) (hK : K ≤ L)
    (hN : 0 < N) (ha : ∀ m, ‖a m‖ ≤ Y m) :
    letI G (φ) := (∑ m ∈ range L, a m * cos (m * φ)) * f φ
    ‖∫ φ, G φ ∂turnMeasure - (∑ k ∈ range N, G (up_turn_angle N k)) / N‖ ≤
      (√(∑ m ∈ range K, (Y m * up_cosine_swell η m) ^ 2) * up_circle_error η N +
        2 * ∑ m ∈ range (L - K), Y (K + m)) * B := by
  have hf := h.continuous
  --> hf : Continuous f
  have low := IsCyclic.norm_turn_sub_le
    ⟨(hardy_sum_cos (range K) h.1 (fun m _ => ha m) 0).mul h,
      fun _ => by simp only [add_zero, mul_add, cos_add_nat_mul_two_pi, hp _], by simp [he]⟩ hN
  --> low : ‖∫ (φ : ℝ), (∑ n ∈ range K, a n * ↑(cos (↑n * φ + 0))) * f φ ∂turnMeasure - (∑ k ∈ range N, (∑ n ∈ range K, a n * ↑(cos (↑n * up_turn_angle N k + 0))) * f (up_turn_angle N k)) / ↑N‖ ≤ √((∑ n ∈ range K, (Y n * cosh (η * ↑n)) ^ 2) * B ^ 2) * up_circle_error η N
  have high (φ) := norm_mul_le_of_le
    (norm_sum_le_of_le (range (L - K)) fun m _ => norm_mul_le_of_le (ha (K + m))
      ((Complex.norm_real _).trans_le (abs_cos_le_one ((K + m : ℕ) * φ)))) (h.norm_le φ)
  --> high : ∀ (φ : ℝ), ‖(∑ b ∈ range (L - K), a (K + b) * ↑(cos (↑(K + b) * φ))) * f φ‖ ≤ (∑ b ∈ range (L - K), Y (K + b) * 1) * B
  simp only [add_zero] at low
  --> low : ‖∫ (φ : ℝ), (∑ x ∈ range K, a x * ↑(cos (↑x * φ))) * f φ ∂turnMeasure - (∑ x ∈ range N, (∑ x_1 ∈ range K, a x_1 * ↑(cos (↑x_1 * up_turn_angle N x))) * f (up_turn_angle N x)) / ↑N‖ ≤ …
  simp only [← sum_range_add_sum_Ico _ hK, sum_Ico_eq_sum_range, add_mul, sum_add_distrib, add_div]
  --> ⊢ ‖∫ (φ : ℝ), (∑ m ∈ range K, a m * ↑(cos (↑m * φ))) * f φ + (∑ k ∈ range (L - K), a (K + k) * ↑(cos (↑(K + k) * φ))) * f φ ∂turnMeasure - ((∑ x ∈ range N, (∑ m ∈ range K, a m * ↑(cos (↑m * up_turn_angle N x))) * f (up_turn_angle N x)) / ↑N + (∑ x ∈ range N, (∑ k ∈ range (L - K), a (K + k) * ↑(cos (↑(K + k) * up_turn_angle N x))) * f (up_turn_angle N x)) / ↑N)‖ ≤ … * B + (2 * ∑ m ∈ range (L - K), Y (K + m)) * B
  grw [integral_add integrable_turn integrable_turn, add_sub_add_comm, norm_add_le, low,
    norm_sub_le, norm_integral_le_of_norm_le_const (.of_forall high), norm_div,
    norm_sum_le_of_le _ fun _ _ => high _, sqrt_mul' _ (sq_nonneg B),
    sqrt_sq ((norm_nonneg _).trans (h.norm_le 0))]
  --> ⊢ √(∑ n ∈ range K, (Y n * cosh (η * ↑n)) ^ 2) * B * up_circle_error η N + ((∑ b ∈ range (L - K), Y (K + b) * 1) * B * turnMeasure.real Set.univ + (∑ b ∈ range N, (∑ b ∈ range (L - K), Y (K + b) * 1) * B) / ‖↑N‖) ≤ …
  exact le_of_eq (by simp [hN.ne', up_cosine_swell_eq]; /-> ⊢ … + ((∑ x ∈ range (L - K), Y (K + x)) * B + (∑ x ∈ range (L - K), Y (K + x)) * B) = √(∑ n ∈ range K, (Y n * cosh (η * ↑n)) ^ 2) * up_circle_error η N * B + (2 * ∑ x ∈ range (L - K), Y (K + x)) * B -/ ring)

/-- To reverse either tilt is to add half a turn. -/
theorem tiltSeries_neg (θ θ' φ : ℝ) :
    tiltSeries L L' c (-θ) θ' φ = tiltSeries L L' c θ θ' (φ + π) ∧
    tiltSeries L L' c θ (-θ') φ = tiltSeries L L' c θ θ' (φ + π) := by
  simp only [tiltSeries, tiltFactor_neg, mul_add, cos_add_nat_mul_pi, Complex.ofReal_mul, sum_mul]
  constructor <;> congr! 3 <;> ring

namespace IsSmoothAt

variable {f : Space × Space → Space → ℂ} {y M Y : ℕ → ℝ} {U : ℕ → ℕ → ℝ}

/-- The integrand. -/
local notation "W" θ:max θ':max φ:max => tiltSeries L L' c θ θ' φ * byAngles f r θ θ' φ

theorem periodic (θ θ' φ : ℝ) :
    W (θ + 2 * π) θ' φ = W θ θ' φ ∧ W θ (θ' + 2 * π) φ = W θ θ' φ ∧
    W θ θ' (φ + 2 * π) = W θ θ' φ := by
  simp only [tiltSeries, tiltFactor, byAngles, axis_eq, mul_add, cos_add_nat_mul_two_pi,
    cos_add_two_pi, sin_add_two_pi, and_self]

variable (h : IsSmoothAt f r y M)
include h

/-- A tilt in the opposite direction is half a turn. -/
theorem integral_neg_tilt (θ θ' : ℝ) :
    ∫ φ, W (-θ) θ' φ ∂turnMeasure = ∫ φ, W θ θ' φ ∂turnMeasure ∧
    ∫ φ, W θ (-θ') φ ∂turnMeasure = ∫ φ, W θ θ' φ ∂turnMeasure := by
  have e (φ) : byAngles f r (-θ) θ' φ = byAngles f r θ θ' (φ + π) ∧
      byAngles f r θ (-θ') φ = byAngles f r θ θ' (φ + π) :=
    ⟨h.turn_both π (by simp [axis_eq]) (by simp [axis_eq]), by simp [byAngles, axis_eq]⟩
  simp only [tiltSeries_neg, e, and_self]
  --> ⊢ ∫ (φ : ℝ), tiltSeries L L' c θ θ' (φ + π) * byAngles f r θ θ' (φ + π) ∂turnMeasure = …
  exact integral_turn_add (f := fun φ => W θ θ' φ) (fun φ => (periodic ..).2.2) π

/-- **The first tilt.** The mean over the later angles is analytic in it, if `C` bounds the
coefficients of the series. -/
theorem isCyclic_first {C : ℕ → ℕ → ℕ → ℝ} (hL : L ≤ up_tilt_degrees)
    (hC : ∀ m, ∀ k < L - m, ∀ l < L' - m, ‖c m k l‖ ≤ C m k l) :
    IsCyclic (up_circle_width (y 0) 0)
      ((∑ m ∈ range (min L L'), ∑ l ∈ range (L' - m),
        (∑ k ∈ range (L - m), C m k l ^ 2 * tiltSwell (up_circle_width (y 0) 0) m k) /
          (2 * (m + l : ℕ) + 1)) * M 0 ^ 2)
      fun θ => ∫ c', ∫ φ, W θ (arccos c') φ ∂turnMeasure ∂heightMeasure := by
  refine ⟨?_, fun _ => by simp only [periodic], fun _ => by simp only [h.integral_neg_tilt]⟩
  --> ⊢ Hardy (up_circle_width (y 0) 0) … …
  have hη := ((h.first .up).meridian 0).1
  --> hη : 0 < up_circle_width (y 0) 0
  have hf := h.continuous
  --> hf : Continuous fun p => f p.1 p.2
  have hμ (F : ℝ × ℝ → ℂ) (hF : Continuous F) : Integrable F (heightMeasure.prod turnMeasure) := by
    rw [heightMeasure, turnMeasure, Measure.prod_smul_left, Measure.prod_smul_right,
      Measure.prod_restrict]
    --> ⊢ Integrable F (2⁻¹ • (2 * π)⁻¹.toNNReal • (volume.prod volume).restrict (Set.Icc (-1) 1 ×ˢ Set.Icc (-π) π))
    exact (hF.continuousOn.integrableOn_compact
      (isCompact_Icc.prod isCompact_Icc)).smul_measure_nnreal.smul_measure (by simp)
  rw [sum_sigma']
  --> ⊢ Hardy (up_circle_width (y 0) 0) ((∑ x ∈ (range (min L L')).sigma fun m => range (L' - m), (∑ k ∈ range (L - x.fst), C x.fst k x.snd ^ 2 * tiltSwell (up_circle_width (y 0) 0) x.fst k) / (2 * ↑(x.fst + x.snd) + 1)) * M 0 ^ 2) …
  refine (Hardy.integral_orthogonal (μ := heightMeasure.prod turnMeasure)
    (e := fun i x => tiltFactor i.1 i.2 (arccos x.1) * cos (i.1 * x.2)) (fun _ => by positivity)
    (fun ⟨m, l⟩ ⟨m', l'⟩ => ?_) (fun i hi =>
      hardy_sum_tiltFactor hη hL fun k hk => hC _ k hk _ (mem_range.1 (mem_sigma.1 hi).2))
    (fun x => (h.first (axis (arccos x.1) x.2)).meridian 0) (by fun_prop)
    (by simp only [axis_eq]; fun_prop)).mono le_rfl fun θ => ?_
  --> θ : ℝ
  --> ⊢ ∫ (x : ℝ × ℝ), (∑ i ∈ …, (∑ k ∈ range (L - i.fst), c i.fst k i.snd * ↑(tiltFactor i.fst k θ)) * ↑(tiltFactor i.fst i.snd (arccos x.1) * cos (↑i.fst * x.2))) * f (↑(axis θ 0), ↑(axis (arccos x.1) x.2)) (Kick.onAxis r) ∂heightMeasure.prod turnMeasure = …
  · rw [integral_prod _ (hμ _ (by simp only [axis_eq]; /-> ⊢ Continuous fun x => … * f (!₂[sin θ * cos 0, sin θ * sin 0, cos θ], !₂[sin (arccos x.1) * cos x.2, sin (arccos x.1) * sin x.2, cos (arccos x.1)]) (Kick.onAxis r) -/ fun_prop))]
    --> ⊢ ∫ (x : ℝ), ∫ (y : ℝ), (∑ i ∈ …, … * ↑(tiltFactor i.fst i.snd (arccos (x, y).1) * cos (↑i.fst * (x, y).2))) * f (↑(axis θ 0), ↑(axis (arccos (x, y).1) (x, y).2)) (Kick.onAxis r) ∂turnMeasure ∂heightMeasure = …
    simp only [sum_sigma, Complex.ofReal_mul, ← mul_assoc, ← sum_mul]
    --> ⊢ ∫ (x : ℝ), ∫ (y : ℝ), (∑ x_1 ∈ range (min L L'), (∑ i ∈ range (L' - x_1), (∑ x ∈ range (L - x_1), c x_1 x i * ↑(tiltFactor x_1 x θ)) * ↑(tiltFactor x_1 i (arccos x))) * ↑(cos (↑x_1 * y))) * f (↑(axis θ 0), ↑(axis (arccos x) y)) (Kick.onAxis r) ∂turnMeasure ∂heightMeasure = …
    rfl
  --> x✝¹ x✝ : (_ : ℕ) × ℕ;  m l m' l' : ℕ
  --> ⊢ ∫ (x : ℝ × ℝ), tiltFactor ⟨m, l⟩.fst ⟨m, l⟩.snd (arccos x.1) * cos (↑⟨m, l⟩.fst * x.2) * (tiltFactor ⟨m', l'⟩.fst ⟨m', l'⟩.snd (arccos x.1) * cos (↑⟨m', l'⟩.fst * x.2)) ∂heightMeasure.prod turnMeasure = if ⟨m, l⟩ = ⟨m', l'⟩ then (2 * ↑(⟨m, l⟩.fst + ⟨m, l⟩.snd) + 1)⁻¹ else 0
  · simp only [mul_mul_mul_comm _ (cos _)]
    --> ⊢ ∫ (x : ℝ × ℝ), tiltFactor m l (arccos x.1) * tiltFactor m' l' (arccos x.1) * (cos (↑m * x.2) * cos (↑m' * x.2)) ∂heightMeasure.prod turnMeasure = if ⟨m, l⟩ = ⟨m', l'⟩ then (2 * ↑(m + l) + 1)⁻¹ else 0
    rw [integral_prod_mul (fun c => tiltFactor m l (arccos c) * tiltFactor m' l' (arccos c))
      fun φ => cos (m * φ) * cos (m' * φ), integral_turn_cos_mul]
    --> ⊢ ((∫ (x : ℝ), tiltFactor m l (arccos x) * tiltFactor m' l' (arccos x) ∂heightMeasure) * if m = m' then (up_azimuth_norm m ^ 2)⁻¹ else 0) = …
    have : up_azimuth_norm m ≠ 0 := by unfold up_azimuth_norm; /-> ⊢ (if m = 0 then 1 else √2) ≠ 0 -/ positivity
    obtain rfl | ne := eq_or_ne m m'
    --> ⊢ ((∫ (x : ℝ), tiltFactor m l (arccos x) * tiltFactor m l' (arccos x) ∂heightMeasure) * if m = m then (up_azimuth_norm m ^ 2)⁻¹ else 0) = if ⟨m, l⟩ = ⟨m, l'⟩ then (2 * ↑(m + l) + 1)⁻¹ else 0
    exacts [by simp [integral_tiltFactor_mul, div_eq_inv_mul, this], by simp [ne]]

variable (hU : ∀ m, ∀ l < L' - m, ‖∑ k ∈ range (L - m), c m k l * tiltFactor m k θ‖ ≤ U m l)
include hU

/-- **The second tilt.** The mean over the azimuth is analytic in it, if `U` bounds the coefficients
after the first tilt. -/
theorem isCyclic_second (hL : L' ≤ up_tilt_degrees) :
    IsCyclic (up_circle_width (y 1) 0)
      ((∑ m ∈ range (min L L'),
        (∑ l ∈ range (L' - m), U m l ^ 2 * tiltSwell (up_circle_width (y 1) 0) m l) /
          up_azimuth_norm m ^ 2) * M 1 ^ 2)
      fun θ' => ∫ φ, W θ θ' φ ∂turnMeasure :=
  have hF := (h.second (axis θ 0)).meridian
  have hf := h.continuous
  ⟨.integral_orthogonal (fun _ => by unfold up_azimuth_norm; /-> ⊢ 0 < (if x✝ = 0 then 1 else √2) ^ 2 -/ positivity)
      (fun _ _ => integral_turn_cos_mul) (fun m _ => hardy_sum_tiltFactor (hF 0).1 hL (hU m)) hF
      (by fun_prop) (by simp only [byAngles, axis_eq]; /-> ⊢ ∀ (θ_1 : ℝ), Continuous fun x => f (!₂[sin θ * cos 0, sin θ * sin 0, cos θ], !₂[sin θ_1 * cos x, sin θ_1 * sin x, cos θ_1]) (Kick.onAxis r) -/ fun_prop),
    fun _ => by simp only [periodic], fun _ => (h.integral_neg_tilt ..).2⟩

/-- **The azimuth.** The error of its rule, if `Y` bounds the coefficient of each order after both
tilts. -/
theorem norm_third_sub_le (hY : ∀ m, ∑ l ∈ range (L' - m), U m l * |tiltFactor m l θ'| ≤ Y m)
    (hF : Strip η (fun _ => B) (byAngles f r θ θ')) {K N : ℕ} (hK : K ≤ min L L') (hN : 0 < N) :
    ‖∫ φ, W θ θ' φ ∂turnMeasure - (∑ k ∈ range N, W θ θ' (up_turn_angle N k)) / N‖ ≤
      (√(∑ m ∈ range K, (Y m * up_cosine_swell η m) ^ 2) * up_circle_error η N +
        2 * ∑ m ∈ range (min L L' - K), Y (K + m)) * B :=
  norm_turn_series_sub_le hF (by simp [byAngles, axis_eq]) (h.neg_azimuth _ _) hK hN fun m =>
    (hY m).trans' <|
      norm_sum_le_of_le _ fun l hl => norm_mul_le_of_le (hU m l (mem_range.1 hl)) (by simp)

omit hU in
/-- The azimuth may be that of either axis. -/
theorem strip_azimuth {c c' : ℝ} (hc : |c| < 1) (hc' : |c'| < 1) :
    Strip (up_circle_width (y 0) c) (fun _ => M 0) (byAngles f r (arccos c) (arccos c')) ∧
    Strip (up_circle_width (y 1) c') (fun _ => M 1) (byAngles f r (arccos c) (arccos c')) :=
  ⟨((h.first (axis (arccos c') 0)).latitude hc).congr fun φ =>
      (h.turn_both φ rfl (by rw [neg_add_cancel])).trans (h.neg_azimuth ..),
    (h.second _).latitude hc'⟩

end IsSmoothAt

/-- For an even function, half of the nodes are enough. -/
theorem IsTiltRule.sum_half (h : IsTiltRule q) (he : up_rule_size q % 2 = 0) {g : ℝ → ℝ}
    (hg : ∀ c, g (-c) = g c) :
    ∑ i ∈ range (up_rule_size q), up_weight q i / 2 * g (up_node q i) =
      ∑ i ∈ range (up_rule_size q / 2), up_weight q i * g (up_node q i) := by
  obtain ⟨n, hn⟩ := Nat.even_iff.2 he
  --> n : ℕ;  hn : up_rule_size q = n + n
  rw [show up_rule_size q / 2 = n by omega, hn, sum_range_add, add_comm, ← sum_range_reflect,
    ← sum_add_distrib]
  --> ⊢ ∑ x ∈ range n, (up_weight q (n + (n - 1 - x)) / 2 * g (up_node q (n + (n - 1 - x))) + up_weight q x / 2 * g (up_node q x)) = ∑ i ∈ range n, up_weight q i * g (up_node q i)
  refine sum_congr rfl fun i hi => ?_
  --> i : ℕ;  hi : i ∈ range n
  --> ⊢ up_weight q (n + (n - 1 - i)) / 2 * g (up_node q (n + (n - 1 - i))) + up_weight q i / 2 * g (up_node q i) = up_weight q i * g (up_node q i)
  rw [mem_range] at hi
  --> hi : i < n
  simp only [show n + (n - 1 - i) = up_rule_size q - 1 - i by omega, h.mirror i (by omega), hg,
    ← add_mul, add_halves]

/-- **The errors of the three angles add up.** `B` is that of the first tilt, and `E i` that of the
later angles at its node `i`. -/
theorem IsTiltRule.abs_sub_angleSum_le (h : IsTiltRule q) (h' : IsTiltRule q')
    (he : up_rule_size q % 2 = 0) {F : ℝ → ℝ → ℝ → ℂ} {T : ℕ → ℕ → ℕ} {E : ℕ → ℝ}
    (symm : ∀ c c' φ, F (arccos (-c)) (arccos (-c')) φ = conj (F (arccos c) (arccos c') φ))
    (first :
      letI G (c) := ∫ c', ∫ φ, F (arccos c) (arccos c') φ ∂turnMeasure ∂heightMeasure
      ‖∫ c, G c ∂heightMeasure -
        ∑ i ∈ range (up_rule_size q), (up_weight q i / 2 : ℝ) * G (up_node q i)‖ ≤ B)
    (later : ∀ i < up_rule_size q / 2, ∃ (η Q : ℝ) (ε : ℕ → ℝ),
      E i = √Q * up_tilt_error η (up_rule_size q') +
        ∑ j ∈ range (up_rule_size q'), up_weight q' j / 2 * ε j ∧
      (IsCyclic η Q fun θ' => ∫ φ, F (arccos (up_node q i)) θ' φ ∂turnMeasure) ∧
      ∀ j < up_rule_size q',
        letI G := F (arccos (up_node q i)) (arccos (up_node q' j))
        letI N := T i j
        ‖∫ φ, G φ ∂turnMeasure - (∑ k ∈ range N, G (up_turn_angle N k)) / N‖ ≤ ε j) :
    |(∫ c, ∫ c', ∫ φ, F (arccos c) (arccos c') φ ∂turnMeasure ∂heightMeasure ∂heightMeasure).re -
        angleSum q q' T F / 2| ≤
      B + ∑ i ∈ range (up_rule_size q / 2), up_weight q i * E i := by
  -- An outer rule with positive weights passes on the errors of the inner ones.
  have step {z z' : ℂ} {δ n} {w x x' ε : ℕ → ℝ} (h : ‖z - z'‖ ≤ δ)
      (e : z'.re = ∑ i ∈ range n, w i * x i) (le : ∀ i < n, 0 < w i ∧ |x i - x' i| ≤ ε i) :
      |z.re - ∑ i ∈ range n, w i * x' i| ≤ δ + ∑ i ∈ range n, w i * ε i := by
    refine (abs_sub_le _ z'.re _).trans (add_le_add ((Complex.abs_re_le_norm _).trans h) ?_)
    --> ⊢ |z'.re - ∑ i ∈ range n, w i * x' i| ≤ ∑ i ∈ range n, w i * ε i
    simp only [e, ← sum_sub_distrib, ← mul_sub]
    --> ⊢ |∑ x_1 ∈ range n, w x_1 * (x x_1 - x' x_1)| ≤ ∑ i ∈ range n, w i * ε i
    exact norm_sum_le_of_le (E := ℝ) _ fun i hi =>
      have ⟨pos, le⟩ := le i (mem_range.1 hi)
      norm_mul_le_of_le (norm_of_nonneg pos.le).le le
  have re {n} {w : ℕ → ℝ} {z : ℕ → ℂ} :
      (∑ i ∈ range n, w i * z i).re = ∑ i ∈ range n, w i * (z i).re := by simp
  -- We replace one integral at a time. By symmetry, the first needs only half of its nodes.
  rw [angleSum, sum_div]
  --> ⊢ |… - ∑ i ∈ range (up_rule_size q / 2), (up_weight q i * ∑ j ∈ range (up_rule_size q'), up_weight q' j * ((∑ k ∈ range (T i j), (F (arccos (up_node q i)) (arccos (up_node q' j)) (up_turn_angle (T i j) k)).re) / ↑(T i j))) / 2| ≤ …
  simp only [mul_div_assoc]
  -- The real part is even in the first height, so half of those nodes are enough.
  --> ⊢ |… - ∑ x ∈ range (up_rule_size q / 2), up_weight q x * ((∑ j ∈ range (up_rule_size q'), up_weight q' j * ((∑ k ∈ range (T x j), (F (arccos (up_node q x)) (arccos (up_node q' j)) (up_turn_angle (T x j) k)).re) / ↑(T x j))) / 2)| ≤ …
  refine step first
    (re.trans (h.sum_half he
      (g := fun c => (∫ c', ∫ φ, F (arccos c) (arccos c') φ ∂turnMeasure ∂heightMeasure).re)
      fun c => ?_))
    fun i hi => ⟨(h.node i (by omega)).2, ?_⟩
  --> c : ℝ
  --> ⊢ (∫ (c' : ℝ), ∫ (φ : ℝ), F (arccos (-c)) (arccos c') φ ∂turnMeasure ∂heightMeasure).re = (∫ (c' : ℝ), … ∂heightMeasure).re
  · have flip (g : ℝ → ℂ) : ∫ c, g c ∂heightMeasure = ∫ c, g (-c) ∂heightMeasure := by
      simp [integral_height]
    rw [flip]
    --> ⊢ (∫ (c_1 : ℝ), ∫ (φ : ℝ), F (arccos (-c)) (arccos (-c_1)) φ ∂turnMeasure ∂heightMeasure).re = …
    simp only [symm, integral_conj, Complex.conj_re]
  --> i : ℕ;  hi : i < up_rule_size q / 2
  --> ⊢ |(∫ (c' : ℝ), ∫ (φ : ℝ), F (arccos (up_node q i)) (arccos c') φ ∂turnMeasure ∂heightMeasure).re - (∑ j ∈ range (up_rule_size q'), up_weight q' j * ((∑ k ∈ range (T i j), (F (arccos (up_node q i)) (arccos (up_node q' j)) (up_turn_angle (T i j) k)).re) / ↑(T i j))) / 2| ≤ E i
  obtain ⟨_, _, _, e, second, third⟩ := later i hi
  --> e : E i = √w✝¹ * up_tilt_error w✝² (up_rule_size q') + ∑ j ∈ range (up_rule_size q'), up_weight q' j / 2 * w✝ j
  --> second : IsCyclic w✝² w✝¹ fun θ' => ∫ (φ : ℝ), F (arccos (up_node q i)) θ' φ ∂turnMeasure
  --> third : ∀ j < up_rule_size q', ‖∫ (φ : ℝ), F (arccos (up_node q i)) (arccos (up_node q' j)) φ ∂turnMeasure - (∑ k ∈ range (T i j), F (arccos (up_node q i)) (arccos (up_node q' j)) (up_turn_angle (T i j) k)) / ↑(T i j)‖ ≤ w✝ j
  rw [e, sum_div]
  --> ⊢ |… - ∑ i_1 ∈ range (up_rule_size q'), up_weight q' i_1 * ((∑ k ∈ range (T i i_1), (F (arccos (up_node q i)) (arccos (up_node q' i_1)) (up_turn_angle (T i i_1) k)).re) / ↑(T i i_1)) / 2| ≤ √w✝¹ * up_tilt_error w✝² (up_rule_size q') + ∑ j ∈ range (up_rule_size q'), up_weight q' j / 2 * w✝ j
  simp only [mul_div_right_comm]
  --> ⊢ |… - ∑ x ∈ range (up_rule_size q'), up_weight q' x / 2 * ((∑ k ∈ range (T i x), (F (arccos (up_node q i)) (arccos (up_node q' x)) (up_turn_angle (T i x) k)).re) / ↑(T i x))| ≤ …
  exact step (second.norm_tilt_sub_le h') re fun j hj =>
    ⟨half_pos (h'.node j hj).2, by simpa using (Complex.abs_re_le_norm _).trans (third j hj)⟩

end Jellium.TwoSided

end

end Jellium.Upper.TwoSided.Angles.Grid

section Jellium.Upper.TwoSided.Angles.Block

/-!
# The angles of one block

The Coulomb energy of two axial charges with finitely many partial waves is a finite sum of products
of harmonics. Its coefficients are sums over the wave numbers, which cancel far from the charges.

`tiltSeries_overlapCoef` gives that series, and `IsSmoothAt.norm_blockMean_sub_le` the error from
dropping its high degrees.
-/

open MeasureTheory Real Finset Numerics Jellium.Kick Jellium.Math Jellium.Dipoles
open Complex (I)
open scoped Shortcuts ComplexConjugate RealInnerProductSpace

noncomputable section

namespace Jellium.TwoSided

/-- The overlap of two axial functions with the partial waves `u` and `v` at the wave numbers `k`,
if their axes are `p` and their centres are `x` apart. -/
def axialOverlap (n : ℕ) (k : ℕ → ℝ) (L L' : ℕ) (u v : ℕ → ℕ → ℝ) (p : Space × Space) (x : Space) :
    ℂ :=
  ∑ j ∈ range n, ∫ ω,
    zonalSum L (u · j) ⟪ω.1, p.1⟫ * zonalSum L' (v · j) ⟪-ω.1, p.2⟫ * fourierWave (k j • ω) x ∂𝕊

variable {n K K' L L' a b m : ℕ} {k y M : ℕ → ℝ} {u v : ℕ → ℕ → ℝ} {r S : ℝ}
  {f : Space × Space → Space → ℂ}

/-- The overlap is invariant under rotations and reflections. -/
theorem isIsotropic_axialOverlap : IsIsotropic (axialOverlap n k L L' u v) := by
  let F (j : ℕ) (n n' x ω : Space) :=
    zonalSum L (u · j) ⟪ω, n⟫ * zonalSum L' (v · j) ⟪-ω, n'⟫ * fourierWave (k j • ω) x
  refine ⟨continuous_finsetSum _ fun j _ => ?_, fun U n n' x => sum_congr rfl fun j _ => ?_,
    fun n n' x => (sum_congr rfl fun j _ => ?_).trans (map_sum ..).symm⟩
  --> j : ℕ;  x✝ : j ∈ range n
  --> ⊢ Continuous fun p => ∫ (ω : Dir), zonalSum L (fun x => ↑(u x j)) ⟪↑ω, p.1.1⟫ * zonalSum L' (fun x => ↑(v x j)) ⟪-↑ω, p.1.2⟫ * fourierWave (k j • ↑ω) p.2 ∂𝕊
  · exact continuous_compact_mean (by simp only [fourierWave]; /-> ⊢ Continuous fun p => zonalSum L (fun x => ↑(u x j)) ⟪↑p.2, p.1.1.1⟫ * zonalSum L' (fun x => ↑(v x j)) ⟪-↑p.2, p.1.1.2⟫ * Complex.exp (↑(-⟪k j • ↑p.2, p.1.2⟫) * I) -/ fun_prop)
  --> U : Space ≃ₗᵢ[ℝ] Space;  n n' x : Space;  j : ℕ;  x✝ : j ∈ range n✝
  --> ⊢ ∫ (ω : Dir), zonalSum L (fun x => ↑(u x j)) ⟪↑ω, (U n, U n').1⟫ * zonalSum L' (fun x => ↑(v x j)) ⟪-↑ω, (U n, U n').2⟫ * fourierWave (k j • ↑ω) (U x) ∂𝕊 = ∫ (ω : Dir), zonalSum L (fun x => ↑(u x j)) ⟪↑ω, (n, n').1⟫ * zonalSum L' (fun x => ↑(v x j)) ⟪-↑ω, (n, n').2⟫ * fourierWave (k j • ↑ω) x ∂𝕊
  · refine (integral_dir_comp U (F j _ _ _)).symm.trans ?_
    --> ⊢ ∫ (n_1 : Dir), F j (U n, U n').1 (U n, U n').2 (U x) (U ↑n_1) ∂𝕊 = …
    simp only [F, fourierWave, inner_neg_left, real_inner_smul_left, U.inner_map_map]
  --> n n' x : Space;  j : ℕ;  x✝ : j ∈ range n✝
  --> ⊢ ∫ (ω : Dir), zonalSum L (fun x => ↑(u x j)) ⟪↑ω, (-n, -n').1⟫ * zonalSum L' (fun x => ↑(v x j)) ⟪-↑ω, (-n, -n').2⟫ * fourierWave (k j • ↑ω) x ∂𝕊 = (starRingEnd ℂ) (∫ (ω : Dir), zonalSum L (fun x => ↑(u x j)) ⟪↑ω, (n, n').1⟫ * zonalSum L' (fun x => ↑(v x j)) ⟪-↑ω, (n, n').2⟫ * fourierWave (k j • ↑ω) x ∂𝕊)
  · refine (integral_dir_comp (.neg ℝ) (F j _ _ _)).symm.trans ?_
    --> ⊢ ∫ (n_1 : Dir), F j (-n, -n').1 (-n, -n').2 x ((LinearIsometryEquiv.neg ℝ) ↑n_1) ∂𝕊 = …
    simp [F, ← integral_conj, conj_zonalSum, fourierWave, ← Complex.exp_conj]

/-- The overlap of axial functions depends only on their axes and centres. -/
theorem waveOverlap_axial (g g' : RigidMotion) :
    waveOverlap n k g g' (wave 0 0 L u) (wave 0 0 L' v) =
      axialOverlap n k L L' u v (g.linearIsometryEquiv Dir.up, g'.linearIsometryEquiv Dir.up)
        (g 0 - g' 0) := by
  refine sum_congr rfl fun j _ => ?_
  --> j : ℕ;  x✝ : j ∈ range n  ⊢ (long)
  let F (ω : Space) := zonalSum L (u · j) ⟪ω, g.linearIsometryEquiv Dir.up⟫ *
    zonalSum L' (v · j) ⟪-ω, g'.linearIsometryEquiv Dir.up⟫ * fourierWave (k j • ω) (g 0 - g' 0)
  refine .trans ?_ ((integral_dir (F <| -·)).symm.trans (integral_dir_comp (.neg ℝ) F))
  --> ⊢ ∫ (ω : Space), cis (k j * ⟪g 0 - g' 0, ω⟫) * ↑(wave 0 0 L u j (-….symm ω) * wave 0 0 L' v j (….symm ω)) ∂sphereMeasure = (4 * π)⁻¹ • ∫ (x : Space), F (-x) ∂sphereMeasure
  rw [← integral_smul]
  --> ⊢ … = ∫ (a : Space), (4 * π)⁻¹ • F (-a) ∂sphereMeasure
  refine integral_congr_ae (ae_sphere.mono fun ω h => ?_)
  --> ω : Space;  h : ‖ω‖ = 1  ⊢ (fun ω => …) ω = (fun a => (4 * π)⁻¹ • F (-a)) ω
  dsimp only
  --> ⊢ … = (4 * π)⁻¹ • F (-ω)
  rw [← map_neg, Complex.ofReal_mul, wave_axial _ h, wave_axial _ ((norm_neg _).trans h),
    div_mul_div_comm, ← Complex.ofReal_mul, mul_self_sqrt (by positivity)]
  --> ⊢ cis (k j * ⟪g 0 - g' 0, ω⟫) * (zonalSum L (fun x => ↑(u x j)) ⟪-ω, … ↑Dir.up⟫ * zonalSum L' (fun x => ↑(v x j)) ⟪ω, … ↑Dir.up⟫ / ↑(4 * π)) = (4 * π)⁻¹ • F (-ω)
  simp only [F, fourierWave, cis, neg_neg, inner_neg_left, real_inner_smul_left, real_inner_comm ω,
    Complex.real_smul, Complex.ofReal_inv]
  --> ⊢ Complex.exp (↑(k j * ⟪ω, g 0 - g' 0⟫) * I) * (zonalSum L (fun x => ↑(u x j)) (-⟪ω, …⟫) * … / ↑(4 * π)) = (↑(4 * π))⁻¹ * (zonalSum L (fun x => ↑(u x j)) (-⟪ω, (AffineIsometryEquiv.linearIsometryEquiv g) ↑Dir.up⟫) * zonalSum L' (fun x => ↑(v x j)) ⟪ω, (AffineIsometryEquiv.linearIsometryEquiv g') ↑Dir.up⟫ * Complex.exp (↑(-(k j * -⟪ω, g 0 - g' 0⟫)) * I))
  ring_nf

theorem byAngles_axialOverlap (c c' φ : ℝ) :
    byAngles (axialOverlap n k L L' u v) r (arccos c) (arccos c') φ =
      waveOverlap n k (place r c 0) (place 0 c' φ) (wave 0 0 L u) (wave 0 0 L' v) := by
  rw [waveOverlap_axial, place_sub_place, place_linear, place_linear]; /-> ⊢ … = axialOverlap n k L L' u v ((polarRotation (arccos c) 0) ↑Dir.up, (polarRotation (arccos c') φ) ↑Dir.up) (onAxis r) -/ rfl

/-- The overlap as a sum of products of harmonics. -/
theorem tiltSeries_overlapCoef (c c' φ : ℝ) :
    tiltSeries L L'
        (fun m a b => overlapCoef n k r u v m (m + a) (m + b)) (arccos c) (arccos c') φ =
      byAngles (axialOverlap n k L L' u v) r (arccos c) (arccos c') φ := by
  rw [byAngles_axialOverlap, waveOverlap_place two_pos two_pos]
  --> ⊢ … = ∑ m ∈ range (min L L'), (∑ b ∈ Ico (max m 0) L', (∑ a ∈ Ico (max m 0) L, overlapCoef n k r u v m a b * ↑(wigner 0 0 (arccos c) m a)) * ↑(wigner 0 0 (arccos c') m b)) * ↑(cos (↑m * φ - (↑0 - ↑0) * (π / 2)))
  simp only [sub_self, zero_mul, sub_zero, sum_Ico_eq_sum_range, Nat.max_zero, wigner_axial]
  --> ⊢ … = ∑ x ∈ range (min L L'), (∑ x_1 ∈ range (L' - x), (∑ x_2 ∈ range (L - x), overlapCoef n k r u v x (x + x_2) (x + x_1) * ↑(tiltFactor x x_2 (arccos c))) * ↑(tiltFactor x x_1 (arccos c'))) * ↑(cos (↑x * φ))
  rfl

/-- A sum whose terms are alternately real and imaginary. -/
theorem norm_sum_alternating (x : ℕ → ℝ) :
    letI S (t) := ∑ a ∈ range ((n + 1 - t) / 2), x (2 * a + t)
    ‖∑ a ∈ range n, I ^ ((a + b) % 2) * ((-1) ^ a * x a : ℝ)‖ = √(S 0 ^ 2 + S 1 ^ 2) := by
  have split (F : ℕ → ℂ) :
      ∑ a ∈ range n, F a = ∑ t ∈ range 2, ∑ a ∈ range ((n + 1 - t) / 2), F (2 * a + t) := by
    rw [sum_sigma', eq_comm]
    --> ⊢ ∑ x ∈ (range 2).sigma fun t => range ((n + 1 - t) / 2), F (2 * x.snd + x.fst) = ∑ a ∈ range n, F a
    apply sum_nbij' (fun p => 2 * p.2 + p.1) (fun a => ⟨a % 2, a / 2⟩) <;>
      simp [Sigma.forall] <;> omega
  obtain e | e := b.mod_two_eq_zero_or_one <;>
    simp [split, Complex.norm_eq_sqrt_sq_add_sq, sum_range_succ, Nat.add_mod, e, add_comm, pow_add]

/-- The coefficients are Gaunt's numbers times sums over the wave numbers. -/
theorem overlapCoef_eq_sum (ha : m ≤ a) (hb : m ≤ b) (h : ∀ j, 0 ≤ k j * r) :
    overlapCoef n k r u v m a b = I ^ ((a + b) % 2) * ((-1) ^ a * gauntSum (min a b + 1)
      (fun L => (2 * L + 1) * ∑ j ∈ range n, u a j * v b j * bessel L (k j * r)) 1 a b m : ℝ) := by
  simp only [overlapCoef, translation_eq ha hb (h _), gauntSum, mul_sum, sum_mul,
    Complex.ofReal_sum]
  refine sum_comm.trans (sum_congr rfl fun i _ => sum_congr rfl fun j _ => ?_)
  --> i : ℕ;  x✝¹ : i ∈ range (min a b + 1);  j : ℕ;  x✝ : j ∈ range n  ⊢ (long)
  push_cast
  ring

/-- With both centres on the polar axis, the overlap splits into parts that have one degree in each
dipole's axis. The sum over the wave numbers stays inside each part, where it can cancel. -/
theorem axialOverlap_onAxis (p : Dir × Dir) :
    axialOverlap n k L L' u v (p.1, p.2) (onAxis r) =
      ∑ x ∈ range L ×ˢ range L', bipolar x.1 x.2
        (fun ω => ∑ j ∈ range n,
          ((-1) ^ x.2 * (u x.1 j * v x.2 j) : ℝ) * cis (k j * r * ⟪(-Dir.up).1, ω⟫)) p := by
  have e (j ω) : fourierWave (k j • ω) (onAxis r) = cis (k j * r * ⟪(-Dir.up).1, ω⟫) := by
    rw [fourierWave, cis, ← smul_up, real_inner_smul_left, inner_smul_right, real_inner_comm,
      coe_neg_sphere, inner_neg_left, mul_neg, mul_assoc]
  simp only [axialOverlap, bipolar, e]
  --> ⊢ ∑ x ∈ range n, ∫ (ω : Dir), zonalSum L (fun x_1 => ↑(u x_1 x)) ⟪↑ω, ↑p.1⟫ * zonalSum L' (fun x_1 => ↑(v x_1 x)) ⟪-↑ω, ↑p.2⟫ * cis (k x * r * ⟪↑(-Dir.up), ↑ω⟫) ∂𝕊 = ∑ x ∈ range L ×ˢ range L', ∫ (ω : Dir), (∑ j ∈ range n, …) * (↑(zonal x.1 ⟪↑ω, ↑p.1⟫) * ↑(zonal x.2 ⟪↑ω, ↑p.2⟫)) ∂𝕊
  rw [← integral_finsetSum _ fun _ _ => integrable_dir,
    ← integral_finsetSum _ fun _ _ => integrable_dir]
  --> ⊢ ∫ (a : Dir), ∑ i ∈ range n, zonalSum L (fun x => ↑(u x i)) ⟪↑a, ↑p.1⟫ * zonalSum L' (fun x => ↑(v x i)) ⟪-↑a, ↑p.2⟫ * cis (k i * r * ⟪↑(-Dir.up), ↑a⟫) ∂𝕊 = ∫ (a : Dir), ∑ i ∈ range L ×ˢ range L', (∑ j ∈ range n, ↑((-1) ^ i.2 * (u i.1 j * v i.2 j)) * cis (k j * r * ⟪↑(-Dir.up), ↑a⟫)) * (↑(zonal i.1 ⟪↑a, ↑p.1⟫) * ↑(zonal i.2 ⟪↑a, ↑p.2⟫)) ∂𝕊
  refine integral_congr_ae (.of_forall fun ω => ?_)
  --> ω : Dir  ⊢ (fun a => …) ω = (fun a => …) ω
  simp only [zonalSum, sum_mul_sum, ← sum_product', inner_neg_left, zonal_neg]
  --> ⊢ ∑ x ∈ range n, (∑ x_1 ∈ range L ×ˢ range L', ↑(u x_1.1 x) * ↑(zonal x_1.1 ⟪↑ω, ↑p.1⟫) * (↑(v x_1.2 x) * ↑((-1) ^ x_1.2 * zonal x_1.2 ⟪↑ω, ↑p.2⟫))) * cis (k x * r * ⟪↑(-Dir.up), ↑ω⟫) = ∑ i ∈ range L ×ˢ range L', (∑ j ∈ range n, ↑((-1) ^ i.2 * (u i.1 j * v i.2 j)) * cis (k j * r * ⟪↑(-Dir.up), ↑ω⟫)) * (↑(zonal i.1 ⟪↑ω, ↑p.1⟫) * ↑(zonal i.2 ⟪↑ω, ↑p.2⟫))
  simp only [sum_mul, Complex.ofReal_mul]
  --> ⊢ ∑ x ∈ range n, ∑ i ∈ range L ×ˢ range L', ↑(u i.1 x) * ↑(zonal i.1 ⟪↑ω, ↑p.1⟫) * (↑(v i.2 x) * (↑((-1) ^ i.2) * ↑(zonal i.2 ⟪↑ω, ↑p.2⟫))) * cis (k x * r * ⟪↑(-Dir.up), ↑ω⟫) = ∑ x ∈ range L ×ˢ range L', ∑ i ∈ range n, ↑((-1) ^ x.2) * (↑(u x.1 i) * ↑(v x.2 i)) * cis (k i * r * ⟪↑(-Dir.up), ↑ω⟫) * (↑(zonal x.1 ⟪↑ω, ↑p.1⟫) * ↑(zonal x.2 ⟪↑ω, ↑p.2⟫))
  exact sum_comm.trans (sum_congr rfl fun _ _ => sum_congr rfl fun _ _ => by ring)

/-- **The error of keeping only the degrees below `K` and `K'`.** -/
theorem IsSmoothAt.norm_blockMean_sub_le (h : IsSmoothAt f r y M) {B : ℕ → ℕ → ℕ → ℝ} (hK : K ≤ L)
    (hK' : K' ≤ L') (hS : ∀ n n' : Dir, ‖f (n, n') (onAxis r)‖ ≤ S)
    (hB : ∀ a < L, ∀ b < L', ∀ i,
      |∑ j ∈ range n, u a j * v b j * bessel (a + b - 2 * i) (k j * r)| ≤ B a b i) :
    letI N (a b) := ∑ i ∈ range (min a b + 1), |up_product_share (min a b) (a + b) i| * B a b i ^ 2
    letI size (s l) := min (M s * up_degree_size (up_circle_width (y s) 0) l) (S * √(2 * l + 1))
    ‖blockMean (fun p => axialOverlap n k L L' u v (p.1, p.2)) f r -
        blockMean (fun p => axialOverlap n k K K' u v (p.1, p.2)) f r‖ ≤
      ∑ a ∈ range (L - K), √(∑ b ∈ range L', N (K + a) b) * size 0 (K + a) +
        ∑ b ∈ range (L' - K'), √(∑ a ∈ range K, N a (K' + b)) * size 1 (K' + b) := by
  let Φ (a b) (ω : Dir) :=
    ∑ j ∈ range n, ((-1) ^ b * (u a j * v b j) : ℝ) * cis (k j * r * ⟪(-Dir.up).1, ω⟫)
  have hΦ (a b) : Continuous (Φ a b) := by unfold Φ; /-> ⊢ Continuous fun ω => ∑ j ∈ range n, ↑((-1) ^ b * (u a j * v b j)) * cis (k j * r * ⟪↑(-Dir.up), ↑ω⟫) -/ fun_prop
  have hf := h.continuous.comp (Continuous.prodMk_left (onAxis r))
  -- The radial sums bound the norm of the part with the degrees `a` and `b`.
  --> hf : Continuous ((fun p => f p.1 p.2) ∘ fun x => (x, onAxis r))
  have power {a b} (ha : a < L) (hb : b < L') : ‖zonalPower _ (Φ a b)‖ ≤ _ :=
    norm_zonalPower_le (a := a) (b := b) (B := B a b) _ fun i => by
      --> a b : ℕ;  ha : a < L;  hb : b < L';  i : ℕ
      --> ⊢ |∑ j ∈ range n, (-1) ^ b * (u a j * v b j) * bessel (a + b - 2 * i) (k j * r)| ≤ B a b i
      simp only [mul_assoc ((-1 : ℝ) ^ b), ← mul_sum, abs_mul, abs_neg_one_pow, one_mul]
      --> ⊢ |∑ i_1 ∈ range n, u a i_1 * v b i_1 * bessel (a + b - 2 * i) (k i_1 * r)| ≤ B a b i
      exact hB a ha b hb i
  -- By isotropy we may fix the direction of the distance, and then add up those parts.
  --> power : ∀ {a b : ℕ}, a < L → b < L' → ‖zonalPower (legendre a * legendre b) (Φ a b)‖ ≤ ∑ i ∈ range (min a b + 1), |up_product_share (min a b) (a + b) i| * B a b i ^ 2
  have mean (L L') : blockMean (fun p => axialOverlap n k L L' u v (p.1, p.2)) f r =
      ∑ a ∈ range L, ∑ b ∈ range L', ∫ p, bipolar a b (Φ a b) p * f (p.1, p.2) (onAxis r) ∂𝕊² := by
    have hi (x : ℕ × ℕ) (_ : x ∈ range L ×ˢ range L') := integrable_of_continuous (μ := 𝕊²)
      (fun p => bipolar x.1 x.2 (Φ x.1 x.2) p * f (p.1, p.2) (onAxis r))
      (by have := h.continuous; /-> x : ℕ × ℕ;  x✝ : x ∈ range L ×ˢ range L';  this : Continuous fun p => f p.1 p.2  ⊢ Continuous fun p => bipolar x.1 x.2 (Φ x.1 x.2) p * f (↑p.1, ↑p.2) (onAxis r) -/ fun_prop)
    --> hi : ∀ x ∈ range L ×ˢ range L', Integrable (fun p => bipolar x.1 x.2 (Φ x.1 x.2) p * f (↑p.1, ↑p.2) (onAxis r)) (𝕊.prod 𝕊)
    rw [← sum_product', ← integral_finsetSum _ hi, integral_prod _ (integrable_finsetSum _ hi)]
    --> ⊢ … = ∫ (x : Dir), ∫ (y : Dir), ∑ i ∈ range L ×ˢ range L', bipolar i.1 i.2 (Φ i.1 i.2) (x, y) * f (↑(x, y).1, ↑(x, y).2) (onAxis r) ∂𝕊 ∂𝕊
    simp only [← sum_mul, Φ, ← axialOverlap_onAxis]
    --> ⊢ … = ∫ (x : Dir), ∫ (y : Dir), axialOverlap n k L L' u v (↑x, ↑y) (onAxis r) * f (↑x, ↑y) (onAxis r) ∂𝕊 ∂𝕊
    exact (isIsotropic_axialOverlap.mul h.1).integral_three
  -- A dropped part has a high degree in the first axis, or else in the second.
  rw [mean, mean, ← sum_range_add_sum_Ico _ hK, add_comm, add_sub_assoc, ← sum_sub_distrib]
  --> ⊢ ‖∑ k ∈ Ico K L, ∑ b ∈ range L', ∫ (p : Dir × Dir), bipolar k b (Φ k b) p * f (↑p.1, ↑p.2) (onAxis r) ∂𝕊.prod 𝕊 + ∑ x ∈ range K, (∑ b ∈ range L', ∫ (p : Dir × Dir), bipolar x b (Φ x b) p * f (↑p.1, ↑p.2) (onAxis r) ∂𝕊.prod 𝕊 - ∑ b ∈ range K', ∫ (p : Dir × Dir), bipolar x b (Φ x b) p * f (↑p.1, ↑p.2) (onAxis r) ∂𝕊.prod 𝕊)‖ ≤ …
  simp only [← sum_Ico_eq_sub _ hK', sum_Ico_eq_sum_range]
  rw [sum_comm (s := range K)]
  refine norm_add_le_of_le
    (norm_sum_le_of_le _ fun a ha => norm_sum_bipolar_le hf h.first
      (fun _ _ => hS ..) (hΦ _) fun b => power (by rw [mem_range] at ha; /-> a : ℕ;  ha : a < L - K;  b : ℕ  ⊢ K + a < L -/ omega))
    (norm_sum_le_of_le _ fun b hb => (congrArg norm (sum_congr rfl fun a _ => ?_)).trans_le
      (norm_sum_bipolar_le (hf.comp continuous_swap) h.second hS (hΦ · (K' + b)) fun a ha => ?_))
  --> b : ℕ;  hb : b ∈ range (L' - K');  a : ℕ;  x✝ : a ∈ range K
  --> ⊢ ∫ (p : Dir × Dir), bipolar a (K' + b) (Φ a (K' + b)) p * f (↑p.1, ↑p.2) (onAxis r) ∂𝕊.prod 𝕊 = ∫ (p : Dir × Dir), bipolar (K' + b) a (Φ a (K' + b)) p * (((fun p => f p.1 p.2) ∘ fun x => (x, onAxis r)) ∘ Prod.swap) (↑p.1, ↑p.2) ∂𝕊.prod 𝕊
  · rw [← integral_prod_swap]
    --> ⊢ ∫ (z : Dir × Dir), bipolar a (K' + b) (Φ a (K' + b)) z.swap * f (↑z.swap.1, ↑z.swap.2) (onAxis r) ∂𝕊.prod 𝕊 = …
    simp only [bipolar, Prod.swap, Function.comp, mul_comm (zonal a _ : ℂ)]
  --> b : ℕ;  hb : b ∈ range (L' - K');  a : ℕ;  ha : a < K
  --> ⊢ ‖zonalPower (legendre (K' + b) * legendre a) (Φ a (K' + b))‖ ≤ ∑ i ∈ range (min a (K' + b) + 1), |up_product_share (min a (K' + b)) (a + (K' + b)) i| * B a (K' + b) i ^ 2
  · rw [mul_comm]
    --> ⊢ ‖zonalPower (legendre a * legendre (K' + b)) (Φ a (K' + b))‖ ≤ …
    exact power (by omega) (by rw [mem_range] at hb; /-> hb : b < L' - K'  ⊢ K' + b < L' -/ omega)

end Jellium.TwoSided

end

end Jellium.Upper.TwoSided.Angles.Block

section Jellium.Upper.TwoSided.Angles.Rounded

/-!
# The partial waves of the Coulomb energy, in fixed point

They serve only to bound errors, so 32 bits are enough if each degree has its own unit. But a
complex angle amplifies the high orders, which are tiny on small rings. So the error of a
coefficient must shrink with the harmonic that it multiplies.

This file reads the arithmetic of `Errors.py`. Its results are `CutsReady.abs_cutsSum_le` and
`CutsReady.exists_coefficient`.
-/

open Real Finset Numerics Jellium.Math Jellium.Dipoles
open Complex (I)
open scoped Shortcuts

namespace Jellium.TwoSided

/-- The tables cover the cuts `v` and `w` at distance `i`. -/
structure CutsReady (v w i : ℕ) : Prop where
  tables : TableChecks
  count : 0 < up_cut_count v ∧ up_cut_count v % 2 = 0 ∧
    up_cut_count v ≤ up_zone_count (up_cut_zone v)
  fits :
    letI L := up_cut_size v + up_cut_size w - 1
    up_fits 2 (8 * i + up_cut_zone v) 1 L (up_cut_count v) = 1 ∧ L ≤ 160
  step_pos : 0 < up_charge_step
  pos : 0 < up_distance i
  zone : up_cut_zone v < 2
  same : up_cut_zone w = up_cut_zone v

variable {a b e i j k l m n q v w L : ℕ} {x y ε : ℝ} {f f' : ℕ → ℕ} {g g' : ℕ → ℝ}

/-! ### Upper bounds in words -/

/-- A product, rounded upwards. -/
theorem le_fix_times (a b : ℕ) : (a * (b / 2 ^ 51) : ℝ) ≤ up_fix_times a b := by
  rw [← mul_div_assoc, div_le_iff₀ (by simp), up_fix_times]
  --> ⊢ ↑a * ↑b ≤ ↑(2 * (a / 67108864 * (b / 67108864)) + (a / 67108864 * (b % 67108864) + a % 67108864 * (b / 67108864)) / 33554432 + 3) * 2 ^ 51
  norm_cast
  --> ⊢ a * b ≤ … * 2 ^ 51
  have digits := congrArg₂ (· * ·) (a.div_add_mod 0x4000000) (b.div_add_mod 0x4000000)
  --> digits : (67108864 * (a / 67108864) + a % 67108864) * (67108864 * (b / 67108864) + b % 67108864) = a * b
  have low := Nat.mul_lt_mul'' (a.mod_lt (y := 0x4000000) (by simp))
    (b.mod_lt (y := 0x4000000) (by simp))
  --> low : a % 67108864 * (b % 67108864) < 67108864 * 67108864
  linarith [Nat.lt_mul_div_succ (b := 0x2000000)
    (a / 0x4000000 * (b % 0x4000000) + a % 0x4000000 * (b / 0x4000000)) (by simp)]

/-- A hypotenuse, rounded upwards. -/
theorem sqrt_le_fix_length (hx : |x| ≤ a / 2 ^ 51) (hy : |y| ≤ b / 2 ^ 51) :
    √(x ^ 2 + y ^ 2) ≤ up_fix_length a b / 2 ^ 51 := by
  grw [sqrt_le_left (by positivity), ← sq_abs x, ← sq_abs y, hx, hy]
  --> ⊢ (↑a / 2 ^ 51) ^ 2 + (↑b / 2 ^ 51) ^ 2 ≤ (↑(up_fix_length a b) / 2 ^ 51) ^ 2
  field_simp
  --> ⊢ ↑a ^ 2 + ↑b ^ 2 ≤ ↑(up_fix_length a b) ^ 2
  norm_cast
  --> ⊢ a ^ 2 + b ^ 2 ≤ up_fix_length a b ^ 2
  rcases le_total a b with h | h <;>
    simp only [up_fix_length, h, sup_of_le_left, sup_of_le_right, inf_of_le_left, inf_of_le_right]
  --> h : a ≤ b  ⊢ a ^ 2 + b ^ 2 ≤ (b + (a + 1) / 2) ^ 2
  exacts [by nlinarith [show a ≤ 2 * ((a + 1) / 2) by omega],
    by nlinarith [show b ≤ 2 * ((b + 1) / 2) by omega]]

namespace IsFixed

/-- The mean of some words keeps their error, with one more unit for the rounded division. -/
theorem average (hn : 0 < n) (h : ∀ i < n, IsFixed (f i) (g i) ε) :
    IsFixed ((∑ i ∈ range n, f i) / n) ((∑ i ∈ range n, g i) / n) (1 + ε) := by
  have pos : (0 : ℝ) < n := by positivity
  refine ⟨Nat.div_le_of_le_mul ((sum_le_sum fun i hi => (h i (mem_range.1 hi)).1).trans (by simp)),
    ?_, ?_⟩
  --> ⊢ |(∑ i ∈ range n, g i) / ↑n| ≤ 1
  · rw [abs_div, Nat.abs_cast, div_le_one pos]
    --> ⊢ |∑ i ∈ range n, g i| ≤ ↑n
    exact (norm_sum_le_of_le (E := ℝ) _ fun i hi => (h i (mem_range.1 hi)).2).trans (by simp)
  --> ⊢ |↑((∑ i ∈ range n, f i) / n) - ((∑ i ∈ range n, g i) / ↑n + 1) * 2 ^ 51| ≤ 1 + ε
  · rw [← Nat.floor_div_eq_div (K := ℝ)]
    --> ⊢ |↑⌊↑(∑ i ∈ range n, f i) / ↑n⌋₊ - ((∑ i ∈ range n, g i) / ↑n + 1) * 2 ^ 51| ≤ 1 + ε
    refine (abs_sub_le _ _ _).trans (add_le_add (Nat.abs_floor_sub_le (by positivity)) ?_)
    --> ⊢ |↑(∑ i ∈ range n, f i) / ↑n - ((∑ i ∈ range n, g i) / ↑n + 1) * 2 ^ 51| ≤ ε
    rw [div_add_one pos.ne', div_mul_eq_mul_div, ← sub_div, abs_div, Nat.abs_cast, div_le_iff₀' pos]
    --> ⊢ |↑(∑ i ∈ range n, f i) - (∑ i ∈ range n, g i + ↑n) * 2 ^ 51| ≤ ↑n * ε
    exact abs_sum_le h

/-- The modulus of a sum, rounded upwards. -/
theorem abs_sum_le_size (h : ∀ i < n, IsFixed (f i) (g i) e) :
    |∑ i ∈ range n, g i| ≤ up_fix_size n (∑ i ∈ range n, f i) e / 2 ^ 51 := by
  have close := abs_le.1 (abs_sum_le h)
  --> close : -(↑n * ↑e) ≤ ↑(∑ i ∈ range n, f i) - (∑ i ∈ range n, g i + ↑n) * 2 ^ 51 ∧ ↑(∑ i ∈ range n, f i) - (∑ i ∈ range n, g i + ↑n) * 2 ^ 51 ≤ ↑n * ↑e
  generalize ∑ i ∈ range n, f i = a at close
  --> a : ℕ
  --> close : -(↑n * ↑e) ≤ ↑a - (∑ i ∈ range n, g i + ↑n) * 2 ^ 51 ∧ ↑a - (∑ i ∈ range n, g i + ↑n) * 2 ^ 51 ≤ ↑n * ↑e
  --> ⊢ |∑ i ∈ range n, g i| ≤ ↑(up_fix_size n a e) / 2 ^ 51
  have : a + n * e ≤ up_fix_size n a e + n * 2 ^ 51 ∧
      n * 2 ^ 51 + n * e ≤ up_fix_size n a e + a := by unfold up_fix_size; /-> ⊢ a + n * e ≤ a - n * 2251799813685248 + (n * 2251799813685248 - a) + n * e + n * 2 ^ 51 ∧ n * 2 ^ 51 + n * e ≤ a - n * 2251799813685248 + (n * 2251799813685248 - a) + n * e + a -/ omega
  rify [abs_le] at this ⊢
  --> this : ↑a + ↑n * ↑e ≤ ↑(up_fix_size n a e) + ↑n * 2 ^ 51 ∧ ↑n * 2 ^ 51 + ↑n * ↑e ≤ ↑(up_fix_size n a e) + ↑a
  --> ⊢ -(↑(up_fix_size n a e) / 2 ^ 51) ≤ ∑ i ∈ range n, g i ∧ ∑ i ∈ range n, g i ≤ ↑(up_fix_size n a e) / 2 ^ 51
  constructor <;> linarith

theorem abs_le_size (h : IsFixed a x e) : |x| ≤ up_fix_size 1 a e / 2 ^ 51 := by
  simpa using abs_sum_le_size (n := 1) fun _ _ => h

/-- In a dot product, the errors of the first vector are weighted by the second. -/
theorem abs_dot_le (h : ∀ i < n, IsFixed (f i) (g i) e) (h' : ∀ i < n, IsFixed (f' i) (g' i) 11) :
    |∑ i ∈ range n, g i * g' i| ≤ (up_fix_size n (∑ i ∈ range n, up_fix_mul (f i) (f' i)) 14 +
      up_fix_times e (∑ i ∈ range n, up_fix_size 1 (f' i) 11) : ℕ) / 2 ^ 51 := by
  have exact (i) (hi : i < n) : IsFixed (f i) (f i / 2 ^ 51 - 1) 0 := by
    refine ⟨(h i hi).1, abs_le.2 ⟨by simp; positivity, ?_⟩, by simp⟩
    --> ⊢ ↑(f i) / 2 ^ 51 - 1 ≤ 1
    grw [(h i hi).1]; /-> ⊢ ↑(2 ^ 52) / 2 ^ 51 - 1 ≤ 1 -/ norm_num
  grw [Nat.cast_add, add_div, ← le_fix_times]
  --> ⊢ |∑ i ∈ range n, g i * g' i| ≤ ↑(up_fix_size n … 14) / 2 ^ 51 + ↑e * (↑… / 2 ^ 51) / 2 ^ 51
  refine (norm_le_insert (E := ℝ) _ _).trans
    (add_le_add (abs_sum_le_size fun i hi => ((exact i hi).mul (h' i hi)).mono (by norm_num)) ?_)
  --> ⊢ ‖∑ i ∈ range n, (↑(f i) / 2 ^ 51 - 1) * g' i - ∑ i ∈ range n, g i * g' i‖ ≤ …
  simp only [← sum_sub_distrib, ← sub_mul, mul_div_right_comm, Nat.cast_sum, sum_div, mul_sum]
  --> ⊢ ‖∑ x ∈ range n, (↑(f x) / 2 ^ 51 - 1 - g x) * g' x‖ ≤ ∑ x ∈ range n, ↑e / 2 ^ 51 * (↑(up_fix_size 1 (f' x) 11) / 2 ^ 51)
  refine norm_sum_le_of_le _ fun i hi => norm_mul_le_of_le ?_ (h' i (mem_range.1 hi)).abs_le_size
  --> i : ℕ;  hi : i ∈ range n  ⊢ ‖↑(f i) / 2 ^ 51 - 1 - g i‖ ≤ ↑e / 2 ^ 51
  have := abs_le.1 (h i (mem_range.1 hi)).close
  --> this : -↑e ≤ ↑(f i) - (g i + 1) * 2 ^ 51 ∧ ↑(f i) - (g i + 1) * 2 ^ 51 ≤ ↑e
  exact abs_le.2 ⟨by linarith, by linarith⟩

end IsFixed

theorem IsShort.mul (ha : IsShort a x 0.51) (hb : IsShort b y 0.51) (hy : |y| ≤ 1)
    (h : |x * y| ≤ 0.9999) : IsShort (shortMul a b) (x * y) 1.52 := by
  have close := (abs_sub_le ..).trans (add_le_add (shortMul_spec ha.1.le hb.1.le).2
    (abs_mul_sub_mul_le ha.2 hb.2 (abs_shortValue_le ha.1.le) hy))
  --> close : |shortValue (shortMul a b) - x * y| ≤ 0.5 / 2 ^ 31 + (0.51 / 2 ^ 31 * 1 + 0.51 / 2 ^ 31 * 1)
  refine ⟨?_, close.trans (by norm_num)⟩
  --> ⊢ shortMul a b < 2 ^ 32
  rify [shortValue, abs_le] at close h ⊢
  --> close : -(0.5 / 2 ^ 31 + …) ≤ ↑(shortMul a b) / 2 ^ 31 - 1 - x * y ∧ ↑(shortMul a b) / 2 ^ 31 - 1 - x * y ≤ 0.5 / 2 ^ 31 + (0.51 / 2 ^ 31 * 1 + 0.51 / 2 ^ 31 * 1)
  --> h : -0.9999 ≤ x * y ∧ x * y ≤ 0.9999  ⊢ ↑(shortMul a b) < 2 ^ 32
  linarith

/-- The words for the factors at the nodes of the rule. -/
theorem IsTiltRule.isFixed_tilt (h : IsTiltRule q) (fits : up_fits 0 q 1 1 (up_rule_size q) = 1)
    (hi : 2 * i < up_rule_size q ∧ m + k < up_side_degree 0) :
    IsFixed (up_tilt_word (up_row 0 q 0 0 + i) m k) (tiltFactor m k (arccos (up_node q i))) 4 := by
  have lt : i < up_rule_size q := by omega
  obtain ⟨low, high⟩ := abs_le.1 (h.node i lt).1.le
  --> low : -1 ≤ up_node q i;  high : up_node q i ≤ 1
  simpa only [up_tilt_word, up_address_row fits one_pos one_pos lt, ite_eq_left hi, wigner_axial,
      tiltFactor, sin_arccos, cos_arccos low high, up_polar_factor_eq] using
    (isFixed_fix (k := 2) (x := wigner 0 0 (arccos (up_node q i)) m (m + k)) (by simp)
      (abs_wigner_le (by simp) two_pos)).mono (δ := 4) (by norm_num)

/-! ### The cuts -/

theorem up_cut_unit_pos (v l : ℕ) : 0 < up_cut_unit v l := by
  unfold up_cut_unit
  --> ⊢ 0 < up_cut_peak (up_cut_count v) v l
  induction up_cut_count v <;> unfold up_cut_peak <;> split <;> norm_num [*] at *

theorem up_cut_units_nonneg (v : ℕ) : 0 ≤ up_cut_units v :=
  sum_nonneg fun l _ => (up_cut_unit_pos v l).le

theorem up_cut_wave_eq_zero (h : up_cut_count v ≤ j) (l : ℕ) : up_cut_wave v l j = 0 := by
  simp [up_cut_wave, up_cut, Nat.sub_eq_zero_of_le h]

theorem abs_cut_wave_div_le (hl : l < up_cut_size v) (j : ℕ) :
    |up_cut_wave v l j / up_cut_unit v l| ≤ 0.9999 := by
  obtain hj | hj := le_or_gt (up_cut_count v) j
  --> hj : up_cut_count v ≤ j
  · norm_num [up_cut_wave_eq_zero hj]
  --> hj : j < up_cut_count v
  have le (n) : j < n → 1.001 * |up_cut_wave v l j| ≤ up_cut_peak n v l := by
    induction n <;> grind [up_cut_peak]
  rw [abs_div, abs_of_pos (up_cut_unit_pos v l), div_le_iff₀ (up_cut_unit_pos v l), up_cut_unit]
  --> ⊢ |up_cut_wave v l j| ≤ 0.9999 * up_cut_peak (up_cut_count v) v l
  linarith [le _ hj, abs_nonneg (up_cut_wave v l j)]

/-- The unit of each degree is a fraction of a common unit. -/
theorem exists_cut_share (hl : l < up_cut_size v) :
    ∃ s, IsFixed (up_cut_share v l) s 4 ∧ up_cut_unit v l = up_cut_units v * s := by
  have le := single_le_sum (fun l _ => (up_cut_unit_pos v l).le) (mem_range.2 hl)
  --> le : up_cut_unit v l ≤ ∑ x ∈ range (up_cut_size v), up_cut_unit v x
  have pos := (up_cut_unit_pos v l).trans_le le
  --> pos : 0 < ∑ x ∈ range (up_cut_size v), up_cut_unit v x
  exact ⟨_, (isFixed_fix (k := 2) (by simp) ((div_le_one_of_le₀ le pos.le).trans_eq'
      (abs_of_pos (div_pos (up_cut_unit_pos v l) pos)).symm)).mono (by norm_num),
    (mul_div_cancel₀ _ pos.ne').symm⟩

/-- The radial sum for the degrees `k` and `l` of two cuts, at distance `i`. -/
noncomputable def cutsSum (v w i k l L : ℕ) : ℝ :=
  ∑ j ∈ range up_charge_count, up_cut_wave v k j *
    up_cut_wave w l j * bessel L (up_vertex_number (up_cut_zone v) j * up_distance i)

/-- The sum of the words for a `cutsSum`. -/
noncomputable def cutsWords (v w i k l L : ℕ) : ℕ :=
  ∑ j ∈ range (up_cut_count v / 2),
    up_twin_words (up_twin_mul (up_cut_twin v k j) (up_cut_twin w l j))
      (up_bessel_twin (up_row 2 (8 * i + up_cut_zone v) 0 L / 2 + j))

/-- The coefficients of the Coulomb energy of two cuts. -/
noncomputable abbrev cutsCoef (v w i : ℕ) : ℕ → ℕ → ℕ → ℂ :=
  overlapCoef up_charge_count
    (up_vertex_number (up_cut_zone v)) (up_distance i) (up_cut_wave v) (up_cut_wave w)

namespace CutsReady

variable (h : CutsReady v w i) (hk : k < up_cut_size v) (hl : l < up_cut_size w)
include h hk hl

/-- Each word in the radial sum is close to its term. -/
theorem exists_words (hL : L ≤ k + l) :
    ∃ (f : ℕ → ℕ) (g : ℕ → ℝ), (∀ j < up_cut_count v, IsFixed (f j) (g j) 0x210000) ∧
      cutsWords v w i k l L = ∑ j ∈ range (up_cut_count v), f j ∧
      cutsSum v w i k l L = 4 * (up_cut_unit v k * up_cut_unit w l) *
        ((∑ j ∈ range (up_cut_count v), g j) / (2 * L + 1)) := by
  obtain ⟨H, ⟨-, even, count⟩, ⟨fits, few⟩, -, -, zone, -⟩ := h
  --> H : TableChecks;  zone : up_cut_zone v < 2;  even : up_cut_count v % 2 = 0
  --> count : up_cut_count v ≤ up_zone_count (up_cut_zone v)
  --> fits : up_fits 2 (8 * i + up_cut_zone v) 1 (up_cut_size v + up_cut_size w - 1) (up_cut_count v) = 1
  --> few : up_cut_size v + up_cut_size w - 1 ≤ 160
  replace count : _ ≤ up_charge_count := count.trans (Nat.div_le_self ..)
  --> count : up_cut_count v ≤ up_charge_count
  have le {v l} (hl j) := (@abs_cut_wave_div_le l v hl j).trans (show _ ≤ 1 by norm_num)
  -- The two partial waves are multiplied in short words, for two wave numbers at a time.
  --> le : ∀ {v l : ℕ}, l < up_cut_size v → ∀ (j : ℕ), |up_cut_wave v l j / up_cut_unit v l| ≤ 1
  have short {v l} (hl j) := isShort_short (@le v l hl j) (.inr ⟨rfl, abs_cut_wave_div_le hl j⟩)
  --> short : ∀ {v l : ℕ}, l < up_cut_size v → ∀ (j : ℕ), IsShort (up_short (up_cut_wave v l j / up_cut_unit v l)) (up_cut_wave v l j / up_cut_unit v l) 0.51
  have small (j) :=
    (norm_mul_le_of_le (α := ℝ) (abs_cut_wave_div_le hk j) (le hl j)).trans_eq (mul_one _)
  --> small : ∀ (j : ℕ), ‖up_cut_wave v k j / up_cut_unit v k * (up_cut_wave w l j / up_cut_unit w l)‖ ≤ 0.9999
  have product := areShorts_twin (n := up_cut_count v)
    (f := fun j => up_twin_mul (up_cut_twin v k j) (up_cut_twin w l j))
    (fun j _ => (short hk j).mul (short hl j) (le hl j) (small j)) fun j _ => by
      --> j : ℕ;  x✝ : 2 * j < up_cut_count v
      --> ⊢ up_twin_mul (up_cut_twin v k j) (up_cut_twin w l j) = up_twin (shortMul (up_short (up_cut_wave v k (2 * j) / up_cut_unit v k)) (up_short (up_cut_wave w l (2 * j) / up_cut_unit w l))) (shortMul (up_short (up_cut_wave v k (2 * j + 1) / up_cut_unit v k)) (up_short (up_cut_wave w l (2 * j + 1) / up_cut_unit w l)))
      simp only [up_twin_mul, up_cut_twin, hk, hl, ite_true, up_low_twin, up_high_twin,
        (short hk _).1, (short hl _).1, shortMul]
  -- The product with the Bessel function fills a whole word.
  --> product : AreShorts (fun j => up_twin_mul (up_cut_twin v k j) (up_cut_twin w l j)) (up_cut_count v) (fun j => up_cut_wave v k j / up_cut_unit v k * (up_cut_wave w l j / up_cut_unit w l)) 1.52
  have wave (j hj) := H.abs_bessel_le (l := L) (j := j) fits (by omega) hj (by omega)
  --> wave : ∀ j < up_cut_count v, |(2 * ↑L + 1) * bessel L (up_argument (8 * i + up_cut_zone v) j) / 4| ≤ 0.999
  refine ⟨_, _, fun j hj => ((isFixed_longMul shortAt_le shortAt_le).shift (δ := 0x20ffff)
    ((norm_mul_le_of_le (small j) (wave j hj)).trans (by norm_num))
    ((abs_mul_sub_mul_le (product j hj) (H.areShorts_bessel fits (by omega) few j hj)
      (abs_shortValue_le shortAt_le) (wave j hj)).trans (by norm_num))).mono (by norm_num), ?_, ?_⟩
  --> ⊢ cutsWords v w i k l L = ∑ j ∈ range (up_cut_count v), longMul (shortAt (fun j => up_twin_mul (up_cut_twin v k j) (up_cut_twin w l j)) j) (shortAt (fun j => up_bessel_twin (up_row 2 (8 * i + up_cut_zone v) 0 L / 2 + j)) j)
  · rw [← Nat.mul_div_cancel' (Nat.dvd_of_mod_eq_zero even)]
    --> ⊢ cutsWords v w i k l L = ∑ j ∈ range (2 * (up_cut_count v / 2)), …
    simp only [sum_range_pairs, shortAt_two_mul]
    --> ⊢ cutsWords v w i k l L = ∑ x ∈ range (up_cut_count v / 2), (longMul (up_low (up_twin_mul (up_cut_twin v k x) (up_cut_twin w l x))) (up_low (up_bessel_twin (… + x))) + longMul (up_high (up_twin_mul (up_cut_twin v k x) (up_cut_twin w l x))) (up_high (up_bessel_twin (up_row 2 (8 * i + up_cut_zone v) 0 L / 2 + x))))
    rfl
  -- Restore the units. The cut has no wave numbers beyond its count.
  --> ⊢ cutsSum v w i k l L = … * ((∑ j ∈ range (up_cut_count v), up_cut_wave v k j / up_cut_unit v k * (up_cut_wave w l j / up_cut_unit w l) * ((2 * ↑L + 1) * bessel L (up_argument (8 * i + up_cut_zone v) j) / 4)) / (2 * ↑L + 1))
  rw [cutsSum, sum_div, mul_sum,
    ← sum_subset (range_mono count) fun j _ hj => by
      --> j : ℕ;  x✝ : j ∈ range up_charge_count;  hj : j ∉ range (up_cut_count v)
      --> ⊢ up_cut_wave v k j * up_cut_wave w l j * bessel L (up_vertex_number (up_cut_zone v) j * up_distance i) = 0
      simp [up_cut_wave_eq_zero (not_lt.1 (mem_range.not.1 hj))]]
  --> ⊢ ∑ x ∈ range (up_cut_count v), up_cut_wave v k x * up_cut_wave w l x * bessel L (up_vertex_number (up_cut_zone v) x * up_distance i) = ∑ i_1 ∈ range (up_cut_count v), … * (up_cut_wave v k i_1 / up_cut_unit v k * (up_cut_wave w l i_1 / up_cut_unit w l) * ((2 * ↑L + 1) * bessel L (up_argument (8 * i + up_cut_zone v) i_1) / 4) / (2 * ↑L + 1))
  refine sum_congr rfl fun j hj => ?_
  --> j : ℕ;  hj : j ∈ range (up_cut_count v)
  --> ⊢ up_cut_wave v k j * up_cut_wave w l j * bessel L (up_vertex_number (up_cut_zone v) j * up_distance i) = … * (up_cut_wave v k j / up_cut_unit v k * (up_cut_wave w l j / up_cut_unit w l) * ((2 * ↑L + 1) * bessel L (up_argument (8 * i + up_cut_zone v) j) / 4) / (2 * ↑L + 1))
  simp only [up_argument, mul_comm 8, digits_spec (zone.trans_le (show 2 ≤ 8 by simp)),
    up_rung, up_ladder_size, zone, ite_true, up_vertex_count]
  --> ⊢ … = … * (… * ((2 * ↑L + 1) * bessel L (up_vertex_number (up_cut_zone v) (min j (up_charge_count - 1)) * up_distance i) / 4) / (2 * ↑L + 1))
  rw [min_eq_left (by rw [mem_range] at hj; /-> hj : j < up_cut_count v  ⊢ j ≤ up_charge_count - 1 -/ omega)]
  --> ⊢ … = … * (… * ((2 * ↑L + 1) * bessel L (up_vertex_number (up_cut_zone v) j * up_distance i) / 4) / (2 * ↑L + 1))
  field [(up_cut_unit_pos _ _).ne']

/-- The words bound the radial sum. -/
theorem abs_cutsSum_le (hL : L ≤ k + l) :
    |cutsSum v w i k l L| ≤ up_cut_unit v k * up_cut_unit w l / 0x2000000000000 *
      (up_fix_size (up_cut_count v) (cutsWords v w i k l L) 0x210000 / (2 * L + 1) + 1 : ℕ) := by
  obtain ⟨f, g, fixed, words, sum⟩ := h.exists_words hk hl hL
  --> f : ℕ → ℕ;  g : ℕ → ℝ;  fixed : ∀ j < up_cut_count v, IsFixed (f j) (g j) 2162688
  --> words : cutsWords v w i k l L = ∑ j ∈ range (up_cut_count v), f j
  --> sum : cutsSum v w i k l L = 4 * (up_cut_unit v k * up_cut_unit w l) * ((∑ j ∈ range (up_cut_count v), g j) / (2 * ↑L + 1))
  have ⟨_, _⟩ := And.intro (up_cut_unit_pos v k) (up_cut_unit_pos w l)
  --> left✝ : 0 < up_cut_unit v k;  right✝ : 0 < up_cut_unit w l
  grw [sum, words, abs_mul, abs_of_pos (by positivity), abs_div,
    IsFixed.abs_sum_le_size (e := 0x210000) fixed, abs_of_pos (by positivity),
    ← Nat.floor_div_eq_div (K := ℝ), Nat.cast_succ, ← (Nat.lt_floor_add_one _).le]
  --> ⊢ 4 * (up_cut_unit v k * up_cut_unit w l) * (↑(up_fix_size (up_cut_count v) (∑ i ∈ range (up_cut_count v), f i) 2162688) / 2 ^ 51 / (2 * ↑L + 1)) ≤ … * (↑(up_fix_size (up_cut_count v) (∑ j ∈ range (up_cut_count v), f j) 2162688) / ↑(2 * L + 1))
  exact le_of_eq (by push_cast; /-> ⊢ … = … * (↑(up_fix_size (up_cut_count v) (∑ i ∈ range (up_cut_count v), f i) 2162688) / (2 * ↑L + 1)) -/ ring)

/-- Gaunt's sums fit in words, because a translation is unitary. -/
theorem exists_coefficient (hm : k < up_side_degree 0 ∧ l < up_side_degree 1 ∧ m ≤ k ∧ m ≤ l)
    (hf : ∀ n < min k l + 1,
      f n = cutsWords v w i k l (max k l - min k l + 2 * n) / up_cut_count v) :
    ∃ x, IsFixed (up_fix_total 4 (min k l + 1) (∑ n ∈ range (min k l + 1),
        up_fix_mul (f n) (up_gaunt_word (up_gaunt_row 0 0 k l m + n)))) x ((l + 1) * 0x850000 : ℕ) ∧
      cutsCoef v w i m k l = I ^ ((k + l) % 2) *
        ((-1) ^ k * (up_cut_count v * up_cut_unit v k * up_cut_unit w l * x) : ℝ) := by
  have ⟨_, _, _, any, _, count⟩ := And.intro (up_cut_unit_pos v k) <|
    And.intro (up_cut_unit_pos w l) <| And.intro h.step_pos h.count
  --> left✝³ : 0 < up_cut_unit v k;  left✝² : 0 < up_cut_unit w l;  left✝¹ : 0 < up_charge_step
  --> any : 0 < up_cut_count v;  left✝ : up_cut_count v % 2 = 0
  --> count : up_cut_count v ≤ up_zone_count (up_cut_zone v)
  set U := up_cut_count v * up_cut_unit v k * up_cut_unit w l with hU
  --> ⊢ ∃ x, … ∧ cutsCoef v w i m k l = I ^ ((k + l) % 2) * ↑((-1) ^ k * (U * x))
  have pos : 0 < U := by positivity
  -- Each radial sum is stored as the mean of its words.
  have radial {L} (hL : L ≤ k + l) : IsFixed (cutsWords v w i k l L / up_cut_count v)
      ((2 * L + 1) * cutsSum v w i k l L / (4 * U)) (1 + 0x210000) := by
    obtain ⟨f, g, fixed, words, sum⟩ := h.exists_words hk hl hL
    --> hf : ∀ n < min k l + 1, f✝ n = cutsWords v w i k l (max k l - min k l + 2 * n) / up_cut_count v
    --> g : ℕ → ℝ;  fixed : ∀ j < up_cut_count v, IsFixed (f j) (g j) 2162688
    --> words : cutsWords v w i k l L = ∑ j ∈ range (up_cut_count v), f j
    --> sum : cutsSum v w i k l L = 4 * (up_cut_unit v k * up_cut_unit w l) * ((∑ j ∈ range (up_cut_count v), g j) / (2 * ↑L + 1))
    exact words ▸ (IsFixed.average any fixed).congr (by rw [sum, hU]; /-> ⊢ (∑ i ∈ range (up_cut_count v), g i) / ↑(up_cut_count v) = (2 * ↑L + 1) * (4 * (up_cut_unit v k * up_cut_unit w l) * ((∑ j ∈ range (up_cut_count v), g j) / (2 * ↑L + 1))) / (4 * (↑(up_cut_count v) * up_cut_unit v k * up_cut_unit w l)) -/ field)
  have e : cutsCoef v w i m k l = _ := overlapCoef_eq_sum hm.2.2.1 hm.2.2.2 fun _ =>
    mul_nonneg (by unfold up_vertex_number up_mid up_zone_step; positivity) h.pos.le
  -- The coefficient is at most `U`, since the matrix elements of a plane wave are at most 1.
  --> e : cutsCoef v w i m k l = I ^ ((k + l) % 2) * ↑((-1) ^ k * gauntSum (min k l + 1) (fun L => (2 * ↑L + 1) * ∑ j ∈ range up_charge_count, up_cut_wave v k j * up_cut_wave w l j * bessel L (up_vertex_number (up_cut_zone v) j * up_distance i)) 1 k l m)
  have le : ‖cutsCoef v w i m k l‖ ≤ U := by
    have wave {v l} (hl : l < up_cut_size v) (j) : ‖up_cut_wave v l j‖ ≤ up_cut_unit v l := by
      simpa [abs_div, abs_of_pos, up_cut_unit_pos, div_le_one] using
        (abs_cut_wave_div_le hl j).trans (show _ ≤ 1 by norm_num)
    rw [cutsCoef, overlapCoef, ← sum_subset (range_mono (count.trans (Nat.div_le_self ..)))
      fun j _ hj => by simp [up_cut_wave_eq_zero (not_lt.1 (mem_range.not.1 hj))]]
    --> ⊢ ‖∑ x ∈ range (up_cut_count v), ↑((-1) ^ k * up_cut_wave v k x * up_cut_wave w l x) * translation k l m (up_vertex_number (up_cut_zone v) x * up_distance i)‖ ≤ U
    refine (norm_sum_le_of_le _ fun j _ =>
      norm_mul_le_of_le ((Complex.norm_real _).trans_le
          (norm_mul_le_of_le (norm_mul_le_of_le le_rfl (wave hk j)) (wave hl j)))
        (norm_element_le (Φ := 1) (by fun_prop) (by simp) hm.2.2.1 hm.2.2.2)).trans ?_
    --> ⊢ ∑ b ∈ range (up_cut_count v), ‖(-1) ^ k‖ * up_cut_unit v k * up_cut_unit w l * 1 ≤ U
    simp [hU, mul_assoc]
  -- So Gaunt's sum stays in range, and it errs only by the roundings of its terms.
  refine ⟨gauntSum (min k l + 1) (fun L => (2 * L + 1) * cutsSum v w i k l L) 1 k l m / U,
    (IsFixed.total (fun n hn => (hf n hn ▸ radial (by omega) : IsFixed (f n) _ _).mul
      (h.tables.isFixed_plain (by omega))) ?_ ?_).mono ?_,
    by rwa [mul_div_cancel₀ _ pos.ne']⟩
  --> ⊢ ↑4 * ∑ i_1 ∈ range (min k l + 1), (2 * ↑(max k l - min k l + 2 * i_1) + 1) * cutsSum v w i k l (max k l - min k l + 2 * i_1) / (4 * U) * ((-1) ^ ((max k l - min k l + 2 * i_1) / 2) * Math.gaunt 1 k l m (max k l - min k l + 2 * i_1)) = gauntSum (min k l + 1) (fun L => (2 * ↑L + 1) * cutsSum v w i k l L) 1 k l m / U
  · simp only [gauntSum, sum_div, mul_sum]
    --> ⊢ ∑ i_1 ∈ range (min k l + 1), ↑4 * (… * …) = ∑ i_1 ∈ range (min k l + 1), (2 * ↑(max k l - min k l + 2 * i_1) + 1) * cutsSum v w i k l (max k l - min k l + 2 * i_1) * ((-1) ^ ((max k l - min k l + 2 * i_1) / 2) * Math.gaunt 1 k l m (max k l - min k l + 2 * i_1)) / U
    exact sum_congr rfl fun _ _ => by ring
  --> ⊢ |gauntSum (min k l + 1) (fun L => (2 * ↑L + 1) * cutsSum v w i k l L) 1 k l m / U| ≤ 1
  · simpa [e, abs_div, abs_of_pos pos, div_le_one pos, cutsSum] using le
  --> ⊢ ↑4 * (↑(min k l + 1) * (1 + 2162688 + 2801 + 3)) ≤ ↑((l + 1) * 8716288)
  · grw [min_le_right]; push_cast; /-> ⊢ 4 * ((↑l + 1) * (1 + 2162688 + 2801 + 3)) ≤ (↑l + 1) * 8716288 -/ linarith

end CutsReady

end Jellium.TwoSided

end Jellium.Upper.TwoSided.Angles.Rounded

section Jellium.Upper.TwoSided.Angles.Smooth

/-!
# The residual as a function of the axes

It is isotropic and Hermitian. Turning an axis by a complex angle gives the ends of that dipole an
imaginary part, and moves their real parts outwards. Both dipoles share a complex distance.

The results are `WindowChecks.isSmoothAt` and `WindowChecks.isRound_distance`.
-/

open MeasureTheory Real Numerics Jellium.Kick Jellium.Math Jellium.Growth Jellium.Dipoles
open scoped Shortcuts ComplexConjugate ComplexInnerProductSpace

namespace Jellium.TwoSided

variable {J : ℕ → Space → ℝ} {d σ r ℓ η : ℝ} {a b i : ℕ}

/-- The density matrix is Hermitian. -/
theorem spinConnected_swap (hJ : ∀ s < 3, IsCentral (J s)) (kF : ℕ → Fermi) {τ : ℕ} (hτ : τ < 2)
    (A B : Dipole) :
    spinConnected kF J τ A.swap B.swap = conj (spinConnected kF J τ A B) ∧
    coherent kF J τ A.swap B.swap = conj (coherent kF J τ A B) := by
  have hu (s hs) := isKick_dipoleKick (hJ s hs).1
  --> hu : ∀ s < 3, ∀ (d : Dipole), IsKick (dipoleKick (J s) d)
  have one (k n s hs A) := (hu s hs A).seaMoment_conj k (k := n)
  --> one : ∀ (k : ℝ) (n s : ℕ), s < 3 → ∀ (A : Dipole) (x y : Fin n → Space), seaMoment k (fun z => (starRingEnd ℂ) (dipoleKick (J s) A z)) y x = (starRingEnd ℂ) (seaMoment k (dipoleKick (J s) A) x y)
  have two (k n s hs t ht) := ((hu s hs A).mul (hu t ht B)).seaMoment_conj k (k := n)
  --> two : ∀ (k : ℝ) (n s : ℕ), s < 3 → ∀ t < 3, ∀ (x y : Fin n → Space), seaMoment k (fun z => (starRingEnd ℂ) (dipoleKick (J s) A z * dipoleKick (J t) B z)) y x = (starRingEnd ℂ) (seaMoment k (fun x => dipoleKick (J s) A x * dipoleKick (J t) B x) x y)
  have noise (A B : Dipole) : noise (J 2) A.swap B.swap = noise (J 2) A B := by
    simp only [noise_reverse, neg_neg]
  simp (disch := grind) only [spinConnected, meteredConnected, coherent, damped, kickedGamma₁,
    kickedGamma₂, bySpins, noise, dipoleKick_reverse, seaDet, ← one, ← two, Prod.fst_swap,
    Prod.snd_swap, map_div₀, map_mul, map_sub, Complex.conj_ofReal, conj_cis, neg_sub,
    apply_ite (starRingEnd ℂ), and_self]

theorem ownEntry_swap (hJ : Integrable (J 0)) (kF : Fermi) (A : Dipole) :
    ownEntry kF J A.swap = conj (ownEntry kF J A) := by
  simp only [ownEntry, green_eq_inner, dipoleKick_reverse, seaInverse, inner_conj_symm,
    Prod.fst_swap, Prod.snd_swap]
  --> ⊢ ⟪freeHole (↑kF) A.2, (Ring.inverse (toeplitz ↑kF fun z => (starRingEnd ℂ) (dipoleKick (J 0) A z))) (freeHole (↑kF) A.1)⟫ = ⟪(Ring.inverse (toeplitz (↑kF) (dipoleKick (J 0) A))) (freeHole (↑kF) A.2), freeHole (↑kF) A.1⟫
  rw [← star_toeplitz kF (isKick_dipoleKick hJ A).memLp, Ring.inverse_star, inner_star_apply]

/-- A circle on the sphere of radius `d`, at complex angles. -/
theorem exists_circle (U : Space ≃ₗᵢ[ℝ] Space) {h : ℝ} (hh : |h| < 1) (hd : 0 < d) (hσ : 0 < σ) :
    0 < up_circle_width (σ / d) h ∧
    ∃ u : ℂ → ComplexPoint, Differentiable ℂ u ∧ (∀ θ : ℝ, u θ = ofSpace (d • U (direction h θ))) ∧
      ∀ z : ℂ,
        |z.im| < up_circle_width (σ / d) h → ‖(u z).im‖ ≤ σ ∧ ‖(u z).re‖ ≤ √(d ^ 2 + σ ^ 2) := by
  have pos := sub_pos.2 ((sq_lt_one_iff_abs_lt_one h).2 hh)
  --> pos : 0 < 1 - h ^ 2
  obtain ⟨e, hs⟩ := And.intro (sq_sqrt pos.le) (sqrt_pos.2 pos)
  --> e : √(1 - h ^ 2) ^ 2 = 1 - h ^ 2;  hs : 0 < √(1 - h ^ 2)
  simp only [direction, up_circle_width, div_div, show up_arsinh = arsinh from rfl]
  --> ⊢ 0 < arsinh (σ / (d * √(1 - h ^ 2))) ∧ ∃ u, Differentiable ℂ u ∧ (∀ (θ : ℝ), u ↑θ = ofSpace (d • U !₂[√(1 - h ^ 2) * cos θ, √(1 - h ^ 2) * sin θ, h])) ∧ ∀ (z : ℂ), |z.im| < arsinh (σ / (d * √(1 - h ^ 2))) → …
  generalize √(1 - h ^ 2) = s at e hs
  --> s : ℝ;  e : s ^ 2 = 1 - h ^ 2;  hs : 0 < s
  --> ⊢ 0 < arsinh (σ / (d * s)) ∧ ∃ u, Differentiable ℂ u ∧ (∀ (θ : ℝ), u ↑θ = ofSpace (d • U !₂[s * cos θ, s * sin θ, h])) ∧ ∀ (z : ℂ), |z.im| < arsinh (σ / (d * s)) → …
  refine ⟨arsinh_pos_iff.2 (by positivity),
    fun z => z.cos • ofSpace (U !₂[d * s, 0, 0]) +
      z.sin • ofSpace (U !₂[0, d * s, 0]) + ofSpace (U !₂[0, 0, d * h]),
    by fun_prop, fun θ => ?_, fun z hz => ?_⟩
  --> θ : ℝ
  --> ⊢ (fun z => Complex.cos z • ofSpace (U !₂[d * s, 0, 0]) + Complex.sin z • ofSpace (U !₂[0, d * s, 0]) + ofSpace (U !₂[0, 0, d * h])) ↑θ = …
  · simp only [← Complex.ofReal_cos, ← Complex.ofReal_sin, ofReal_smul_ofSpace, ← ofSpace_add,
      ← map_smul, ← map_add]
    --> ⊢ ofSpace (U (cos θ • !₂[d * s, 0, 0] + sin θ • !₂[0, d * s, 0] + !₂[0, 0, d * h])) = ofSpace (U (d • !₂[s * cos θ, s * sin θ, h]))
    congr 2
    --> ⊢ cos θ • !₂[d * s, 0, 0] + sin θ • !₂[0, d * s, 0] + !₂[0, 0, d * h] = d • !₂[s * cos θ, s * sin θ, h]
    ext i; /-> i : Fin 3  ⊢ (… + !₂[0, 0, d * h]).ofLp i = (d • !₂[s * cos θ, s * sin θ, h]).ofLp i -/ fin_cases i <;> simp <;> ring
  -- The imaginary part has the length `d s |sinh (Im z)|`.
  --> z : ℂ;  hz : |z.im| < arsinh (σ / (d * s))
  --> ⊢ ‖((fun z => Complex.cos z • ofSpace (U !₂[d * s, 0, 0]) + Complex.sin z • ofSpace (U !₂[0, d * s, 0]) + ofSpace (U !₂[0, 0, d * h])) z).im‖ ≤ σ ∧ ‖((fun z => Complex.cos z • ofSpace (U !₂[d * s, 0, 0]) + Complex.sin z • ofSpace (U !₂[0, d * s, 0]) + ofSpace (U !₂[0, 0, d * h])) z).re‖ ≤ √(d ^ 2 + σ ^ 2)
  rw [← sinh_lt_sinh, sinh_arsinh, ← abs_sinh, lt_div_iff₀ (mul_pos hd hs)] at hz
  --> hz : |sinh z.im| * (d * s) < σ
  have le := pow_le_pow_left₀ (by positivity) hz.le 2
  --> le : (|sinh z.im| * (d * s)) ^ 2 ≤ σ ^ 2
  rw [mul_pow, sq_abs, mul_pow, e] at le
  --> le : sinh z.im ^ 2 * (d ^ 2 * (1 - h ^ 2)) ≤ σ ^ 2
  have parts : z.cos.re = cos z.re * cosh z.im ∧ z.cos.im = -(sin z.re * sinh z.im) ∧
      z.sin.re = sin z.re * cosh z.im ∧ z.sin.im = cos z.re * sinh z.im := by
    rw [z.cos_eq, z.sin_eq]
    simp [Complex.cos_ofReal_re, Complex.sin_ofReal_re, Complex.sinh_ofReal_re]
  refine And.imp (le_of_sq_le_sq · hσ.le) le_sqrt_of_sq_le ?_
  --> ⊢ … ^ 2 ≤ σ ^ 2 ∧ … ^ 2 ≤ d ^ 2 + σ ^ 2
  simp only [ComplexPoint.re_add, ComplexPoint.im_add, ComplexPoint.re_smul_ofSpace,
    ComplexPoint.im_smul_ofSpace, ComplexPoint.re_ofSpace, ComplexPoint.im_ofSpace, add_zero,
    ← map_smul, ← map_add, U.norm_map, parts]
  --> ⊢ ‖-(sin z.re * sinh z.im) • !₂[d * s, 0, 0] + (cos z.re * sinh z.im) • !₂[0, d * s, 0]‖ ^ 2 ≤ σ ^ 2 ∧ ‖(cos z.re * cosh z.im) • !₂[d * s, 0, 0] + (sin z.re * cosh z.im) • !₂[0, d * s, 0] + !₂[0, 0, d * h]‖ ^ 2 ≤ d ^ 2 + σ ^ 2
  simp only [EuclideanSpace.real_norm_sq_eq, Fin.sum_univ_three, PiLp.add_apply, PiLp.smul_apply,
    Matrix.cons_val, smul_eq_mul, mul_zero, add_zero, zero_add, mul_pow, neg_sq, e, cosh_sq, sin_sq]
  --> ⊢ (1 - cos z.re ^ 2) * sinh z.im ^ 2 * (d ^ 2 * (1 - h ^ 2)) + cos z.re ^ 2 * sinh z.im ^ 2 * (d ^ 2 * (1 - h ^ 2)) + 0 ^ 2 ≤ σ ^ 2 ∧ cos z.re ^ 2 * (sinh z.im ^ 2 + 1) * (d ^ 2 * (1 - h ^ 2)) + (1 - cos z.re ^ 2) * (sinh z.im ^ 2 + 1) * (d ^ 2 * (1 - h ^ 2)) + d ^ 2 * h ^ 2 ≤ d ^ 2 + σ ^ 2
  constructor <;> linarith

/-- The residual's symmetries leave only three angles, two of them with half their range. -/
theorem WindowChecks.isIsotropic (h : WindowChecks) (t u : ℕ) :
    IsIsotropic (chargeResidual t u) where
  continuous := Continuous.comp₂ (g := fun p => reduced t u p.1 p.2)
    (continuous_finsetSum _ fun _ _ => (continuous_connected_sub h.strips _ (by omega) _).add
      ((continuous_several h.strips (by omega)).const_mul _))
    (e := fun p : (Space × Space) × Space => (p.2, p.2) + centred (up_charge_length t • p.1.1))
    (f := fun p => centred (up_charge_length u • p.1.2)) (by unfold centred; /-> ⊢ Continuous fun p => (p.2, p.2) + (2⁻¹ • up_charge_length t • p.1.1, -(2⁻¹ • up_charge_length t • p.1.1)) -/ fun_prop)
    (by unfold centred; /-> ⊢ Continuous fun p => (2⁻¹ • up_charge_length u • p.1.2, -(2⁻¹ • up_charge_length u • p.1.2)) -/ fun_prop)
  invariant U n n' x := .trans (by simp [chargeResidual, onShells, centred])
    (h.reduced_motion t u U.toAffineIsometryEquiv _ _)
  reverse n n' x := by
    --> ⊢ chargeResidual t u (-n, -n') x = (starRingEnd ℂ) (chargeResidual t u (n, n') x)
    have hJ := h.isPairState.central
    --> hJ : ∀ s < 3, IsCentral (seriesFun s)
    have real (a) : conj (anyEntry a) = anyEntry a :=
      (ownEntry_swap (hJ 0 three_pos).1 ..).symm.trans (h.ownEntry_eq rfl (.swap ⟨1, rfl⟩))
    have swap (A B : Dipole) : reduced t u A.swap B.swap = conj (reduced t u A B) := by
      simp (disch := omega) only [reduced, spinReduced, map_sum, map_add, map_sub, map_mul, real,
        Complex.conj_ofReal, spinConnected_swap hJ, several_invariant hJ]
    simp [chargeResidual, onShells, ← swap, centred]

/-- The a priori bound, if the real parts of the first ends are `x + w` apart, and those of the
second ends `x - w`. -/
theorem Prolongs.le_growth_at {F Γ P A B} {x w : Space} (hF : Prolongs F Γ P (up_extra_growth a b))
    (H : StripChecks) (hi : i < up_strips) (hA : EndsInStrip (up_strip_width i 0) A)
    (hB : EndsInStrip (up_strip_width i 1) B) (hx : |r| ≤ ‖x‖) (hw : ‖w‖ ≤ ℓ / 2)
    (e : A.1.re - B.1.re = x + w ∧ A.2.re - B.2.re = x + -w) : ‖F A B‖ ≤ up_growth_at a b i r ℓ :=
  (hF.norm_le_radial H hi hA hB e hw).trans (add_le_add
    (up_joint_growth_anti H ⟨abs_nonneg r, hx⟩ ⟨le_max_left .., by grw [le_of_abs_le hx]⟩).2 le_rfl)

namespace WindowChecks

variable (h : WindowChecks) (ha : a < up_shells) (hb : b < up_shells)
include h ha hb

/-- The distance `x` and the vectors `u` and `v` of the dipoles may move along entire curves. -/
theorem strip_residual (x u v : ℂ → ComplexPoint) {m n n' : ℝ → Space} (hi : i < up_strips)
    (hη : 0 < η) (entire : Differentiable ℂ x ∧ Differentiable ℂ u ∧ Differentiable ℂ v)
    (real : ∀ θ : ℝ, ‖n θ‖ = 1 ∧ ‖n' θ‖ = 1 ∧
      x θ = ofSpace (m θ) ∧ u θ = ofSpace (up_length a • n θ) ∧ v θ = ofSpace (up_length b • n' θ))
    (le : ∀ z : ℂ, |z.im| < η → |r| ≤ ‖(x z).re‖ ∧ ‖(u z).re‖ + ‖(v z).re‖ ≤ ℓ ∧
      ‖(x z).im‖ + ‖(u z).im‖ ≤ 2 * up_strip_width i 0 ∧
      ‖(x z).im‖ + ‖(v z).im‖ ≤ 2 * up_strip_width i 1) :
    Strip η (fun _ => up_growth_at a b i r ℓ) fun θ => chargeResidual a b (n θ, n' θ) (m θ) := by
  obtain ⟨F, P⟩ := h.prolongs ha hb
  --> F : ComplexEnds → ComplexEnds → ℂ
  --> P : Prolongs F (reduced a b) (fun x1 x2 => HasLength x1 (up_charge_length a) ∧ HasLength x2 (up_charge_length b)) (up_extra_growth a b)
  obtain ⟨_, _, _⟩ := entire
  -- Each dipole takes half of the complex distance.
  --> left✝¹ : Differentiable ℂ x;  left✝ : Differentiable ℂ u;  right✝ : Differentiable ℂ v
  let ends (s : ℝ) (x u : ComplexPoint) : ComplexEnds :=
    (s • x + (2⁻¹ : ℝ) • u, s • x + (-2⁻¹ : ℝ) • u)
  refine .of_entire hη
    (P.entire.comp (f := fun z => (ends 2⁻¹ (x z) (u z), ends (-2⁻¹) (x z) (v z))) (by fun_prop))
    (fun θ => ?_) fun z hz => ?_
  --> θ : ℝ  ⊢ ((fun p => F p.1 p.2) ∘ fun z => (ends 2⁻¹ (x z) (u z), ends (-2⁻¹) (x z) (v z))) ↑θ = …
  · have lifted (s x u) : ends s (ofSpace x) u = endsAt (s • x) u := by
      rw [endsAt, ofSpace_real_smul]
    simp only [Function.comp, real θ, lifted, endsAt_ofSpace, ← up_charge_length_shell, ha, hb]
    --> ⊢ F (ofDipole ((2⁻¹ • m θ, 2⁻¹ • m θ) + centred (up_charge_length a • n θ))) (ofDipole ((-2⁻¹ • m θ, -2⁻¹ • m θ) + centred (up_charge_length b • n' θ))) = …
    rw [P.eq ⟨hasLength_shift (real θ).1 _, hasLength_shift (real θ).2.1 _⟩]
    --> ⊢ reduced a b … … = …
    refine .trans ?_ ((h.isCorrelation a b).translate ((-2⁻¹ : ℝ) • m θ) _ _)
    --> ⊢ … = reduced a b ((-2⁻¹ • m θ, -2⁻¹ • m θ) + ((m θ, m θ) + centred (up_charge_length a • (n θ, n' θ).1))) ((-2⁻¹ • m θ, -2⁻¹ • m θ) + centred (up_charge_length b • (n θ, n' θ).2))
    rw [← add_assoc, Prod.mk_add_mk _ (m θ)]
    --> ⊢ … = reduced a b ((-2⁻¹ • m θ + m θ, -2⁻¹ • m θ + m θ) + …) …
    congr 3 <;> module
  --> z : ℂ;  hz : |z.im| < η
  --> ⊢ ‖((fun p => F p.1 p.2) ∘ fun z => (ends 2⁻¹ (x z) (u z), ends (-2⁻¹) (x z) (v z))) z‖ ≤ up_growth_at a b i r ℓ
  have inside {s σ} {x u : ComplexPoint} (hs : ‖s‖ = 2⁻¹) (h : ‖x.im‖ + ‖u.im‖ ≤ 2 * σ) :
      EndsInStrip σ (ends s x u) := by
    simp only [EndsInStrip, ends, ComplexPoint.im_add, re_real_smul]
    --> ⊢ ‖s • x.im + 2⁻¹ • u.im‖ ≤ σ ∧ ‖s • x.im + -2⁻¹ • u.im‖ ≤ σ
    constructor <;> grw [norm_add_le, norm_smul, norm_smul, hs] <;> norm_num <;> linarith
  obtain ⟨far, span, left, right⟩ := le z hz
  --> far : |r| ≤ ‖(x z).re‖;  span : ‖(u z).re‖ + ‖(v z).re‖ ≤ ℓ
  --> left : ‖(x z).im‖ + ‖(u z).im‖ ≤ 2 * up_strip_width i 0
  --> right : ‖(x z).im‖ + ‖(v z).im‖ ≤ 2 * up_strip_width i 1
  refine P.le_growth_at (w := (2⁻¹ : ℝ) • ((u z).re - (v z).re)) h.strips hi (inside (by simp) left)
    (inside (by simp) right) far (by grw [norm_smul, norm_sub_le, span]; simp [div_eq_inv_mul]) ?_
  --> ⊢ ((fun z => …) z).1.1.re - ((fun z => (ends 2⁻¹ (x z) (u z), ends (-2⁻¹) (x z) (v z))) z).2.1.re = (x z).re + 2⁻¹ • ((u z).re - (v z).re) ∧ ((fun z => (ends 2⁻¹ (x z) (u z), ends (-2⁻¹) (x z) (v z))) z).1.2.re - ((fun z => (ends 2⁻¹ (x z) (u z), ends (-2⁻¹) (x z) (v z))) z).2.2.re = (x z).re + -(2⁻¹ • ((u z).re - (v z).re))
  simp only [ends, ComplexPoint.re_add, re_real_smul]
  --> ⊢ 2⁻¹ • (x z).re + 2⁻¹ • (u z).re - (-2⁻¹ • (x z).re + 2⁻¹ • (v z).re) = … ∧ 2⁻¹ • (x z).re + -2⁻¹ • (u z).re - (-2⁻¹ • (x z).re + -2⁻¹ • (v z).re) = …
  constructor <;> module

/-- **The residual of two shells is smooth in their axes.** -/
theorem isSmoothAt
    (strips : ∀ a < up_shells, ∀ s < 2,
      up_axis_strip a s < up_strips ∧ 0 < up_strip_width (up_axis_strip a s) s) (r : ℝ) :
    IsSmoothAt (chargeResidual a b) r (fun s => up_axis_tube (up_side_shell a b s) s)
      (up_axis_growth a b r) := by
  refine ⟨h.isIsotropic a b, fun n U t ht => ?_, fun n U t ht => ?_⟩
  --> n : Dir;  U : Space ≃ₗᵢ[ℝ] Space;  t : ℝ;  ht : |t| < 1
  --> ⊢ Strip (up_circle_width (up_axis_tube (up_side_shell a b 0) 0) t) (fun x => up_axis_growth a b r 0) fun θ => (fun n_1 => chargeResidual a b (n_1, ↑n) (onAxis r)) (U (direction t θ))
  · obtain ⟨hi, hw⟩ := strips a ha 0 two_pos
    --> hi : up_axis_strip a 0 < up_strips;  hw : 0 < up_strip_width (up_axis_strip a 0) 0
    obtain ⟨pos, u, hu, e, le⟩ := exists_circle U ht (h.lengths a ha) (mul_pos two_pos hw)
    --> pos : 0 < up_circle_width (2 * up_strip_width (up_axis_strip a 0) 0 / up_length a) t
    --> u : ℂ → ComplexPoint;  hu : Differentiable ℂ u
    --> e : ∀ (θ : ℝ), u ↑θ = ofSpace (up_length a • U (direction t θ))
    --> le : ∀ (z : ℂ), |z.im| < up_circle_width (2 * up_strip_width (up_axis_strip a 0) 0 / up_length a) t → ‖(u z).im‖ ≤ 2 * up_strip_width (up_axis_strip a 0) 0 ∧ ‖(u z).re‖ ≤ √(up_length a ^ 2 + (2 * up_strip_width (up_axis_strip a 0) 0) ^ 2)
    exact h.strip_residual ha hb (fun _ => ofSpace (onAxis r)) u
      (fun _ => ofSpace (up_length b • n)) hi pos (by simpa)
      (by simp [e, norm_direction (abs_le.1 ht.le)]) fun z hz => by
        --> z : ℂ;  hz : |z.im| < up_circle_width (up_axis_tube (up_side_shell a b 0) 0) t  ⊢ (long)
        simp [up_side_shell, le z hz, strip_width_nonneg h.strips, n.norm_smul, norm_onAxis,
          abs_of_pos (h.lengths b hb)]
  --> n : Dir;  U : Space ≃ₗᵢ[ℝ] Space;  t : ℝ;  ht : |t| < 1
  --> ⊢ Strip (up_circle_width (up_axis_tube (up_side_shell a b 1) 1) t) (fun x => up_axis_growth a b r 1) fun θ => (fun n' => chargeResidual a b (↑n, n') (onAxis r)) (U (direction t θ))
  · obtain ⟨hi, hw⟩ := strips b hb 1 one_lt_two
    --> hi : up_axis_strip b 1 < up_strips;  hw : 0 < up_strip_width (up_axis_strip b 1) 1
    obtain ⟨pos, u, hu, e, le⟩ := exists_circle U ht (h.lengths b hb) (mul_pos two_pos hw)
    --> pos : 0 < up_circle_width (2 * up_strip_width (up_axis_strip b 1) 1 / up_length b) t
    --> u : ℂ → ComplexPoint;  hu : Differentiable ℂ u
    --> e : ∀ (θ : ℝ), u ↑θ = ofSpace (up_length b • U (direction t θ))
    --> le : ∀ (z : ℂ), |z.im| < up_circle_width (2 * up_strip_width (up_axis_strip b 1) 1 / up_length b) t → ‖(u z).im‖ ≤ 2 * up_strip_width (up_axis_strip b 1) 1 ∧ ‖(u z).re‖ ≤ √(up_length b ^ 2 + (2 * up_strip_width (up_axis_strip b 1) 1) ^ 2)
    exact h.strip_residual ha hb (fun _ => ofSpace (onAxis r)) (fun _ => ofSpace (up_length a • n))
      u hi pos (by simpa) (by simp [e, norm_direction (abs_le.1 ht.le)]) fun z hz => by
        --> z : ℂ;  hz : |z.im| < up_circle_width (up_axis_tube (up_side_shell a b 1) 1) t  ⊢ (long)
        simp [up_side_shell, le z hz, strip_width_nonneg h.strips, n.norm_smul, norm_onAxis,
          abs_of_pos (h.lengths a ha), add_comm (up_length a)]

/-- **The residual of two shells is smooth in the direction of their distance.** -/
theorem isRound_distance (strip : up_sweep_strip < up_strips ∧ 0 < up_sweep_tube) (hr : 0 < r)
    (n n' : Dir) :
    IsRound (arsinh (up_sweep_tube / r)) (up_sweep_growth a b r)
      fun m => chargeResidual a b (n, n') (r • m) := fun p q e =>
  h.strip_residual ha hb (r • arc p q ·) (fun _ => ofSpace (up_length a • n))
    (fun _ => ofSpace (up_length b • n')) strip.1 (arsinh_pos_iff.2 (div_pos strip.2 hr))
    ⟨(differentiable_arc p q).fun_const_smul r, by simp⟩
    (by simp only [arc_ofReal, ofSpace_real_smul, Dir.norm, and_self, implies_true]) fun z hz => by
      --> ⊢ |r| ≤ ‖(r • arc p q z).re‖ ∧ ‖(ofSpace (up_length a • ↑n)).re‖ + ‖(ofSpace (up_length b • ↑n')).re‖ ≤ up_length a + up_length b ∧ ‖(r • arc p q z).im‖ + ‖(ofSpace (up_length a • ↑n)).im‖ ≤ 2 * up_strip_width up_sweep_strip 0 ∧ ‖(r • arc p q z).im‖ + ‖(ofSpace (up_length b • ↑n')).im‖ ≤ 2 * up_strip_width up_sweep_strip 1
      grw [norm_im_smul_arc e hr hz, (re_real_smul ..).1, norm_smul,
        ← (one_le_sq_iff₀ (norm_nonneg _)).1 (norm_arc e hz).1]
      --> ⊢ |r| ≤ ‖r‖ * 1 ∧ … ∧ up_sweep_tube + ‖(ofSpace (up_length a • ↑n)).im‖ ≤ 2 * up_strip_width up_sweep_strip 0 ∧ up_sweep_tube + ‖(ofSpace (up_length b • ↑n')).im‖ ≤ 2 * up_strip_width up_sweep_strip 1
      simp [Dir.norm_smul, up_sweep_tube, abs_of_pos, h.lengths, ha, hb]

end WindowChecks

end Jellium.TwoSided

end Jellium.Upper.TwoSided.Angles.Smooth

section Jellium.Upper.TwoSided.Angles.Sweep

/-!
# Sweeping the distance

To tilt the first axis is to sweep the distance the other way. If the centres are close, this moves
the ends of a long dipole much less, so the strip is wider.

The result is `IsIsotropic.isCyclic_sweep`, whose hypothesis comes from
`IsIsotropic.isRound_overlap`.
-/

open MeasureTheory Real Finset Jellium.Math Jellium.Growth Jellium.Kick
open Complex (I)
open scoped Shortcuts RealInnerProductSpace

namespace Jellium.TwoSided

variable {n L L' : ℕ} {k : ℕ → ℝ} {u v : ℕ → ℕ → ℝ} {r y η M : ℝ} {f : Space × Space → Space → ℂ}

/-- The norm of a Legendre series, by Parseval's identity. -/
theorem normLe_zonalSum (a : ℕ → ℝ) (ω : Dir) :
    NormLe 𝕊 (fun n => zonalSum L (a ·) ⟪ω.1, n⟫) √(∑ l ∈ range L, a l ^ 2) :=
  ((HasWaves.of_normLe (L := L) (a := (a ·)) (u := zonalSum L (a ·)) (ε := 0)
    (by simp [NormLe.zero])).normLe.comp ω.measurePreserving_inner).mono (by simp)

/-- At a complex point, a plane wave grows by up to `exp y`. For large `y`, its root mean square
over all directions is smaller by a factor of about `2 √y`. -/
theorem normLe_exp_inner {x : Space} (hy : 0 < y) (hx : ‖x‖ ≤ y) :
    NormLe 𝕊 (fun ω => exp ⟪x, ω⟫) √(1 + 1 / tubeGain (2 * y)) := by
  obtain ⟨e, he⟩ := exists_dir x
  --> e : Dir;  he : ‖x‖ • ↑e = x
  refine .of_sq_le (F := fun ω => 1 + exp (2 * y * ⟪e.1, ω⟫)) (by fun_prop)
    (integrable_of_continuous _) (.of_forall fun ω => ?_) ?_
  --> ω : Dir  ⊢ ‖↑(rexp ⟪x, ↑ω⟫)‖ ^ 2 ≤ 1 + rexp (2 * y * ⟪↑e, ↑ω⟫)
  · rw [Complex.norm_of_nonneg (exp_nonneg _), sq, ← exp_add, ← he, real_inner_smul_left]
    --> ⊢ rexp (‖x‖ * ⟪↑e, ↑ω⟫ + ‖x‖ * ⟪↑e, ↑ω⟫) ≤ 1 + rexp (2 * y * ⟪↑e, ↑ω⟫)
    obtain sign | sign := le_total ⟪e.1, ω⟫ 0
    --> sign : ⟪↑e, ↑ω⟫ ≤ 0
    · exact le_add_of_le_of_nonneg (exp_le_one_iff.2 (by nlinarith [norm_nonneg x])) (exp_nonneg _)
    --> sign : 0 ≤ ⟪↑e, ↑ω⟫
    · exact le_add_of_nonneg_of_le zero_le_one (exp_le_exp.2 (by nlinarith))
  --> ⊢ ∫ (x : Dir), 1 + rexp (2 * y * ⟪↑e, ↑x⟫) ∂𝕊 ≤ 1 + 1 / tubeGain (2 * y)
  · rw [integral_add (integrable_const _) (integrable_of_continuous _),
      mean_exp_inner e (by positivity)]
    --> ⊢ ∫ (a : Dir), 1 ∂𝕊 + (tubeGain (2 * y))⁻¹ ≤ 1 + 1 / tubeGain (2 * y)
    simp

/-- At a complex distance, each wave number of an overlap grows by its root mean square. -/
theorem IsIsotropic.isRound_overlap {p : Dir} (h : IsIsotropic f) (hr : 0 < r) (hy : 0 < y)
    (hk : ∀ j, 0 < k j) (hf : ∀ p' : Dir, IsRound (arsinh (y / r)) M fun m => f (p, p') (r • m)) :
    IsRound (arsinh (y / r))
      ((∑ j ∈ range n, √(∑ l ∈ range L, u l j ^ 2) *
        √(∑ l ∈ range L', v l j ^ 2) * √(1 + 1 / tubeGain (2 * (k j * y)))) * M)
      fun m => ∫ p', axialOverlap n k L L' u v (p, p') (r • m) * f (p, p') (r • m) ∂𝕊 := by
  intro a b e
  --> a b : Dir;  e : ⟪↑a, ↑b⟫ = 0
  --> ⊢ Strip (arsinh (y / r)) (fun x => … * M) fun θ => (fun m => …) (cos θ • ↑a + sin θ • ↑b)
  have hη := (hf p a b e).1
  --> hη : 0 < arsinh (y / r)
  have hM := (norm_nonneg _).trans ((hf p a b e).norm_le 0)
  --> hM : 0 ≤ M
  have cont := h.1
  -- Average over the second axis first, which costs the norm of that charge's partial waves.
  --> cont : Continuous fun p => f p.1 p.2
  have second (j) (ω : Dir) := Strip.integral_mul (normLe_zonalSum (L := L') (v · j) (-ω))
    (hf · a b e) (by fun_prop) fun _ _ => .const hM
  -- Then average over the direction of the wave, by Cauchy's inequality with the first charge.
  --> second : ∀ (j : ℕ) (ω : Dir), Strip (arsinh (y / r)) (fun x => √(∑ l ∈ range L', v l j ^ 2) * M) fun t => ∫ (x : Dir), zonalSum L' (fun x => ↑(v x j)) ⟪↑(-ω), ↑x⟫ * (fun m => f (↑p, ↑x) (r • m)) (cos t • ↑a + sin t • ↑b) ∂𝕊
  have wave (j) (ω : Dir) : Strip _ (fun z => exp ⟪k j • r • (arc a b z).im, ω⟫)
      fun θ => fourierWave (k j • ω) (r • (cos θ • a + sin θ • b)) :=
    .of_entire (g := fun z => .exp (-(k j * r * (ofSpace ω).dot (arc a b z)) * I)) hη
      (by unfold ComplexPoint.dot; fun_prop) (by
        --> j : ℕ;  ω : Dir
        --> ⊢ ∀ (x : ℝ), Complex.exp (-(↑(k j) * ↑r * (ofSpace ↑ω).dot (arc a b ↑x)) * I) = fourierWave (k j • ↑ω) (r • (cos x • ↑a + sin x • ↑b))
        simp [arc_ofReal, ComplexPoint.ofSpace_dot, fourierWave, -smul_add, inner_smul_left,
          inner_smul_right, mul_comm (k j : ℂ), mul_assoc])
      (by simp [Complex.norm_exp, ComplexPoint.ofSpace_dot, inner_smul_right, real_inner_comm ω.1,
        mul_assoc])
  --> wave : ∀ (j : ℕ) (ω : Dir), Strip (arsinh (y / r)) (fun z => rexp ⟪k j • r • (arc a b z).im, ↑ω⟫) fun θ => fourierWave (k j • ↑ω) (r • (cos θ • ↑a + sin θ • ↑b))
  have first (j) := Strip.integral_mul (normLe_zonalSum (L := L) (u · j) p)
    (fun ω => (second j ω).mul (wave j ω))
    (fun _ => (continuous_zonalSum.comp (by fun_prop)).mul
      (.mul continuous_compact_mean (by unfold fourierWave; fun_prop)) |>.measurable) fun z hz =>
        ((normLe_exp_inner (mul_pos (hk j) hy) (by
          --> j : ℕ;  z : ℂ;  hz : |z.im| < arsinh (y / r)  ⊢ ‖k j • r • (arc a b z).im‖ ≤ k j * y
          grw [norm_smul_of_nonneg (hk j).le, norm_smul_of_nonneg hr.le, (norm_arc e hz).2,
            mul_div_cancel₀ _ hr.ne']
          --> ⊢ 0 ≤ k j
          exact (hk j).le)).const_mul (Complex.norm_of_nonneg (by positivity)).le).congr
          fun _ => (Complex.ofReal_mul ..).symm
  -- Add up the wave numbers, and exchange the two averages.
  --> first : ∀ (j : ℕ), Strip (arsinh (y / r)) (fun x => √(∑ l ∈ range L, u l j ^ 2) * (√(∑ l ∈ range L', v l j ^ 2) * M * √(1 + 1 / tubeGain (2 * (k j * y))))) fun t => ∫ (x : Dir), zonalSum L (fun x => ↑(u x j)) ⟪↑p, ↑x⟫ * ((∫ (x_1 : Dir), zonalSum L' (fun x => ↑(v x j)) ⟪↑(-x), ↑x_1⟫ * (fun m => f (↑p, ↑x_1) (r • m)) (cos t • ↑a + sin t • ↑b) ∂𝕊) * fourierWave (k j • ↑x) (r • (cos t • ↑a + sin t • ↑b))) ∂𝕊
  refine ((Strip.sum (range n) hη fun j _ => first j).mono fun _ _ => ?_).congr fun θ => ?_
  --> x✝¹ : ℂ;  x✝ : |x✝¹.im| < arsinh (y / r)
  --> ⊢ ∑ i ∈ range n, √(∑ l ∈ range L, u l i ^ 2) * (√(∑ l ∈ range L', v l i ^ 2) * M * √(1 + 1 / tubeGain (2 * (k i * y)))) ≤ …
  · rw [sum_mul]
    --> ⊢ … ≤ ∑ i ∈ range n, √(∑ l ∈ range L, u l i ^ 2) * √(∑ l ∈ range L', v l i ^ 2) * √(1 + 1 / tubeGain (2 * (k i * y))) * M
    exact sum_le_sum fun _ _ => le_of_eq (by ring)
  --> θ : ℝ
  --> ⊢ ∑ i ∈ range n, ∫ (x : Dir), zonalSum L (fun x => ↑(u x i)) ⟪↑p, ↑x⟫ * ((∫ (x_1 : Dir), zonalSum L' (fun x => ↑(v x i)) ⟪↑(-x), ↑x_1⟫ * (fun m => f (↑p, ↑x_1) (r • m)) (cos θ • ↑a + sin θ • ↑b) ∂𝕊) * fourierWave (k i • ↑x) (r • (cos θ • ↑a + sin θ • ↑b))) ∂𝕊 = …
  simp only [axialOverlap, sum_mul, ← integral_mul_const, ← integral_const_mul, fourierWave]
  rw [integral_finsetSum _ fun _ _ => integrable_of_continuous _ continuous_compact_mean]
  refine sum_congr rfl fun j _ => (integral_integral_swap (integrable_of_continuous _)).trans ?_
  --> j : ℕ;  x✝ : j ∈ range n  ⊢ (long)
  congr! 4
  --> ⊢ zonalSum L (fun x => ↑(u x j)) ⟪↑p, ↑x✝⟫ * (zonalSum L' (fun x => ↑(v x j)) ⟪↑(-x✝), ↑x✝¹⟫ * f (↑p, ↑x✝¹) (r • (cos θ • ↑a + sin θ • ↑b)) * Complex.exp (↑(-⟪k j • ↑x✝, r • (cos θ • ↑a + sin θ • ↑b)⟫) * I)) = zonalSum L (fun x => ↑(u x j)) ⟪↑x✝, ↑p⟫ * zonalSum L' (fun x => ↑(v x j)) ⟪-↑x✝, ↑x✝¹⟫ * Complex.exp (↑(-⟪k j • ↑x✝, r • (cos θ • ↑a + sin θ • ↑b)⟫) * I) * f (↑p, ↑x✝¹) (r • (cos θ • ↑a + sin θ • ↑b))
  rw [real_inner_comm, coe_neg_sphere]
  --> ⊢ … * (… * … * Complex.exp (↑(-⟪k j • ↑x✝, r • (cos θ • ↑a + sin θ • ↑b)⟫) * I)) = zonalSum L (fun x => ↑(u x j)) ⟪↑x✝, ↑p⟫ * zonalSum L' (fun x => ↑(v x j)) ⟪-↑x✝, ↑x✝¹⟫ * Complex.exp (↑(-⟪k j • ↑x✝, r • (cos θ • ↑a + sin θ • ↑b)⟫) * I) * f (↑p, ↑x✝¹) (r • (cos θ • ↑a + sin θ • ↑b))
  ring

/-- **The first tilt**, as a sweep of the distance. -/
theorem IsIsotropic.isCyclic_sweep (h : IsIsotropic f)
    (hf : IsRound η M fun m => ∫ n', f (Dir.up, n') (r • m) ∂𝕊) :
    IsCyclic η (M ^ 2) fun θ =>
      ∫ c', ∫ φ, byAngles f r θ (arccos c') φ ∂turnMeasure ∂heightMeasure := by
  have e : ⟪Dir.up.1, axis (π / 2) 0⟫ = 0 := by simp [axis_eq, inner_space, Dir.up]
  have key {θ θ'} (same : cos θ = cos θ') := h.integral_second (r := r) (θ := θ') Dir.up.norm
    (norm_cos_smul_add_sin_smul e θ) (by simpa [inner_add_right, inner_smul_right, e])
  --> key : ∀ {θ θ' : ℝ}, cos θ = cos θ' → ∫ (n' : Dir), f (↑Dir.up, ↑n') (r • (cos θ • ↑Dir.up + sin θ • ↑(axis (π / 2) 0))) ∂𝕊 = ∫ (c' : ℝ), ∫ (φ : ℝ), byAngles f r θ' (arccos c') φ ∂turnMeasure ∂heightMeasure
  exact ⟨((hf _ _ e).congr fun _ => key rfl).hardy,
    fun θ => (key rfl).symm.trans (key (cos_add_two_pi θ)),
    fun θ => (key rfl).symm.trans (key (cos_neg θ))⟩

end Jellium.TwoSided

end Jellium.Upper.TwoSided.Angles.Sweep

section Jellium.Upper.TwoSided.Phases

/-!
# A radial function between the ends of two dipoles, in partial waves

The ends carry the charges `conj α` and `α`, so that their transform is real.

For `α = 1 - i`, the imaginary part of their energy is the phase between the two electrons, and for
`α = √2 i` their energy is minus the noise. So the grid can compute these like any other overlap
(`norm_endSum_sub_le`).
-/

open MeasureTheory Real Finset Numerics Jellium.Kick Jellium.Math Jellium.Growth
open Complex (I)
open scoped Shortcuts ComplexConjugate RealInnerProductSpace

namespace Jellium.TwoSided

/-- The assertion of `Vertices.py` about series `s`. -/
def EndChecks (s : ℕ) : Prop :=
  0 < up_end_tube s ∧ 0 < up_end_slope s ∧ up_end_slope s < 1 ∧
  1 < up_end_rate s * (up_charge_step * up_charge_count) ^ 2

/-- The charge that picks out the phase, or for `s = 2` the noise. -/
noncomputable def endCharge (s : ℕ) : ℂ := if s < 2 then ⟨1, -1⟩ else ⟨0, √2⟩

/-- The energy of the ends of two dipoles, for the interaction `f`. -/
noncomputable def endSum (α : ℂ) (A B : Dipole) (f : Space → ℂ) : ℂ :=
  ∑ p : Bool × Bool,
    cond p.1 (conj α) α * cond p.2 (conj α) α / 2 * f (cond p.1 A.1 A.2 - cond p.2 B.1 B.2)

theorem norm_endCharge (s : ℕ) : ‖endCharge s‖ = √2 := by
  unfold endCharge; /-> ⊢ ‖if s < 2 then { re := 1, im := -1 } else { re := 0, im := √2 }‖ = √2 -/ split_ifs <;> norm_num [Complex.norm_eq_sqrt_sq_add_sq]

/-- For a plane wave, the energy of the ends is a product of one factor for each dipole. -/
theorem endSum_fourierWave (α : ℂ) (x x' n n' ω : Space) (d d' k : ℝ) :
    endSum α ((x, x) + centred (d • n)) ((x', x') + centred (d' • n')) (fourierWave · (k • ω)) =
      endProfile α (d * k / 2) ⟪ω, n⟫ * endProfile α (d' * k / 2) ⟪-ω, n'⟫ *
        fourierWave (k • ω) (x - x') / 2 := by
  have e (d : ℝ) (n ω) : endProfile α (d * k / 2) ⟪ω, n⟫ = ∑ b,
      cond b (conj α) α * fourierWave (k • ω) (cond b (centred (d • n)).1 (centred (d • n)).2) := by
    simp only [endProfile_eq, Fintype.sum_bool, cond, fourierWave, centred, inner_neg_right,
      real_inner_smul_left, real_inner_smul_right]
    --> ⊢ α * Complex.exp (↑(d * k / 2) * (↑⟪ω, n⟫ * I)) + (starRingEnd ℂ) α * Complex.exp (-(↑(d * k / 2) * (↑⟪ω, n⟫ * I))) = (starRingEnd ℂ) α * Complex.exp (↑(-(k * (2⁻¹ * (d * ⟪ω, n⟫)))) * I) + α * Complex.exp (↑(-(k * -(2⁻¹ * (d * ⟪ω, n⟫)))) * I)
    push_cast; /-> ⊢ α * Complex.exp (↑d * ↑k / 2 * (↑⟪ω, n⟫ * I)) + (starRingEnd ℂ) α * Complex.exp (-(↑d * ↑k / 2 * (↑⟪ω, n⟫ * I))) = (starRingEnd ℂ) α * Complex.exp (-(↑k * (2⁻¹ * (↑d * ↑⟪ω, n⟫))) * I) + α * Complex.exp (-(↑k * -(2⁻¹ * (↑d * ↑⟪ω, n⟫))) * I) -/ ring_nf
  have p (a b) : fourierWave (x + a - (x' + b)) (k • ω) =
      fourierWave (k • ω) a * fourierWave (k • -ω) b * fourierWave (k • ω) (x - x') := by
    rw [fourierWave_comm, show x + a - (x' + b) = a + -b + (x - x') by abel, fourierWave_add,
      fourierWave_add]
    --> ⊢ fourierWave (k • ω) a * fourierWave (k • ω) (-b) * fourierWave (k • ω) (x - x') = …
    simp [fourierWave]
  simp only [e, endSum, Fintype.sum_prod_type, Fintype.sum_bool, cond, Prod.fst_add, Prod.snd_add,
    p]
  ring

variable {a b s : ℕ} (hΔ : 0 < up_charge_step)
include hΔ

theorem up_end_bessel_eq (ha : 0 < up_length a) (j l : ℕ) :
    up_end_bessel a j l = √(2 * l + 1) * bessel l (up_length a * midNode up_charge_step j / 2) :=
  congrArg _ (up_in_dozen_eq (half_pos (mul_pos ha (midNode_pos hΔ j))) l)

/-- The size of the transform of two ends, and of the partial waves that its table leaves out. -/
theorem normLe_endProfile (ha : 0 < up_length a) (s side j : ℕ) :
    let u := endProfile (endCharge s) (up_length a * midNode up_charge_step j / 2)
    NormLe heightMeasure u 3 ∧
    NormLe heightMeasure (fun c => u c - zonalSum (up_end_size a side) (up_end_wave a s 1 · j) c)
      (3 * up_end_rest a side j) := by
  have hα : ‖2 * endCharge s‖ ≤ 3 := by
    rw [norm_mul, norm_endCharge, Complex.norm_two]; /-> ⊢ 2 * √2 ≤ 3 -/ linarith [sqrt_two_lt_three_halves]
  obtain ⟨t, -, n, n'⟩ := ((hasWaves_wave (up_length a * midNode up_charge_step j / 2)
    (up_end_size a side)).const_mul hα).re.mono
    (a' := (up_end_wave a s 1 · j)) (T' := 3 * up_end_rest a side j) (fun _ _ => rfl)
    (fun l _ => by
      --> l : ℕ;  x✝ : l < up_end_size a side
      --> ⊢ ↑(2 * endCharge s * (I ^ l * ↑(√(2 * ↑l + 1) * bessel l …))).re = ↑(up_end_wave a s 1 l j)
      rw [← mul_assoc, Complex.re_mul_ofReal, mul_assoc, mul_comm _ (I ^ l), two_mul,
        Complex.add_re, ← two_mul, up_quarter_eq]
      --> ⊢ ↑(2 * up_quarter l (endCharge s).re (endCharge s).im * …) = ↑(up_end_wave a s 1 l j)
      unfold endCharge
      --> ⊢ ↑(2 * up_quarter l (if s < 2 then { re := 1, im := -1 } else { re := 0, im := √2 }).re (if s < 2 then { re := 1, im := -1 } else { re := 0, im := √2 }).im * …) = ↑(up_end_wave a s 1 l j)
      split_ifs with h <;>
        simp only [up_end_wave, h, up_end_bessel_eq hΔ ha, one_ne_zero, reduceIte, one_mul])
    (by
      --> ⊢ 3 * √(1 - ∑ l ∈ range (up_end_size a side), (√(2 * ↑l + 1) * bessel l …) ^ 2) ≤ 3 * up_end_rest a side j
      simp only [up_end_rest, up_end_bessel_eq hΔ ha]
      --> ⊢ … ≤ 3 * √(1 - ∑ l ∈ range (up_end_size a side), (√(2 * ↑l + 1) * bessel l (up_length a * midNode up_charge_step j / 2)) ^ 2 + 1e-14)
      gcongr 3 * √?_
      --> ⊢ … ≤ 1 - ∑ l ∈ range (up_end_size a side), (√(2 * ↑l + 1) * bessel l (up_length a * midNode up_charge_step j / 2)) ^ 2 + 1e-14
      norm_num) le_rfl
  --> t : ℝ → ℂ;  n : IsHigh (up_end_size a side) t (3 * up_end_rest a side j)
  --> n' : NormLe heightMeasure (fun c => (fun x => ↑(2 * endCharge s * Complex.exp (↑(up_length a * midNode up_charge_step j / 2) * (↑x * I))).re) c - zonalSum (up_end_size a side) (fun x => ↑(up_end_wave a s 1 x j)) c - t c) (3 * 0)
  exact ⟨.of_bound
      (by fun_prop) (.of_forall fun c => (norm_endProfile_le ..).trans (by simpa using hα)),
    ((n'.add n.1).congr fun _ => sub_add_cancel ..).mono (by simp)⟩

/-- **The overlap of the tabulated ends is their energy.** -/
theorem norm_endSum_sub_le (h : EndChecks s) (hw : 0 < up_series_width s) (ha : 0 < up_length a)
    (hb : 0 < up_length b) (n n' : Dir) {x x' : Space} (hx : ‖x - x'‖ ≤ up_farthest) :
    ‖endSum (endCharge s) ((x, x) + centred (up_length a • n))
          ((x', x') + centred (up_length b • n')) ((series s).eval ·) -
        ∑ j ∈ range up_charge_count, ∫ ω,
          zonalSum (up_end_size a 0) (up_end_wave a s 0 · j) ⟪ω.1, n⟫ *
            zonalSum (up_end_size b 1) (up_end_wave b s 1 · j) ⟪-ω.1, n'⟫ *
            fourierWave (midNode up_charge_step j • ω) (x - x') ∂𝕊‖ ≤
      up_end_error a b s := by
  have ht := (series s).dual.tube h.1 ⟨h.2.1, h.2.2.1⟩
  --> ht : Tube (up_end_tube s) (fun x => (series s).dual.height (up_end_slope s) * rexp (up_end_tube s ^ 2 / up_end_slope s / (2 * (series s).dual.width ^ 2)) * gaussian (up_end_slope s / (2 * (series s).dual.width ^ 2)) x) fun x => ↑((series s).dual.eval x)
  rw [Radial.height_dual, show (series s).dual.width = (up_series_width s)⁻¹ from rfl,
    show up_end_slope s / _ = up_end_rate s by unfold up_end_rate; /-> ⊢ up_end_slope s / (2 * (up_series_width s)⁻¹ ^ 2) = up_end_slope s * up_series_width s ^ 2 / 2 -/ field_simp,
    show up_end_tube s ^ 2 / _ / _ =
        (up_end_tube s * up_series_width s) ^ 2 / (2 * up_end_slope s) by field_simp] at ht
  --> ht : Tube (up_end_tube s) (fun x => √(2 * π * (series s).width ^ 2) ^ 3 * (series s).height (up_end_slope s) * rexp ((up_end_tube s * up_series_width s) ^ 2 / (2 * up_end_slope s)) * gaussian (up_end_rate s) x) fun x => ↑((series s).dual.eval x)
  have inv (y) : kernelOf ((series s).dual.eval ·) y = (series s).eval y := by
    simp only [kernelOf, ← Radial.hat_eval (F := series s) hw,
      (Radial.isSchwartz (F := series s) hw).hat_hat, (series s).eval_congr (norm_neg y)]
    --> ⊢ ↑((2 * π) ^ 3)⁻¹ * (↑((2 * π) ^ 3) * ↑((series s).eval y)) = ↑((series s).eval y)
    push_cast; /-> ⊢ ((2 * ↑π) ^ 3)⁻¹ * ((2 * ↑π) ^ 3 * ↑((series s).eval y)) = ↑((series s).eval y) -/ field_simp
  -- The interaction is a sum of plane waves on spheres, up to the error of the midpoint rule.
  have b₁ (y) (hy : ‖y‖ ≤ up_farthest + up_length a / 2 + up_length b / 2) :=
    norm_kernelOf_sub_le ht hΔ h.2.2.2 hy
  simp only [inv] at b₁
  simp only [← (up_series_eq s _).2, Dir.norm_smul, sq_abs, ← integral_const_mul] at b₁
  refine (norm_sub_le_norm_sub_add_norm_sub _
    (endSum (endCharge s) ((x, x) + centred (up_length a • n))
      ((x', x') + centred (up_length b • n')) fun y => ∑ j ∈ range up_charge_count, ∫ ω,
        sphereWeight up_charge_step j * (fourierWave y (midNode up_charge_step j • ω) *
          up_series_hat s (midNode up_charge_step j ^ 2)) ∂𝕊) _).trans (add_le_add ?_ ?_)
  · simp only [endSum, ← sum_sub_distrib, ← mul_sub]
    refine (norm_sum_le_of_le _ fun p _ => norm_mul_le_of_le (r₁ := 1) ?_ (b₁ _ ?_)).trans_eq
      (by rw [sum_const, nsmul_eq_mul, one_mul]; rfl)
    --> p : Bool × Bool;  x✝ : p ∈ univ
    --> ⊢ ‖((bif p.1 then (starRingEnd ℂ) (endCharge s) else endCharge s) * bif p.2 then (starRingEnd ℂ) (endCharge s) else endCharge s) / 2‖ ≤ 1
    · rcases p with ⟨_ | _, _ | _⟩ <;> simp [norm_endCharge]
    --> p : Bool × Bool;  x✝ : p ∈ univ
    --> ⊢ ‖(bif p.1 then ….1 else ((x, x) + centred (up_length a • ↑n)).2) - bif p.2 then ….1 else ((x', x') + centred (up_length b • ↑n')).2‖ ≤ up_farthest + up_length a / 2 + up_length b / 2
    · rcases p with ⟨_ | _, _ | _⟩ <;>
        simp only [cond, Prod.fst_add, Prod.snd_add, add_sub_add_comm, add_assoc] <;>
        refine norm_add_le_of_le hx (norm_sub_le_of_le ?_ ?_) <;>
        simp [centred, norm_smul, abs_of_pos, ha, hb, inv_mul_eq_div]
  -- On each sphere we then cut off the partial waves of one dipole after the other.
  --> ⊢ ‖(endSum (endCharge s) … … fun y => ∑ j ∈ range up_charge_count, ∫ (ω : Dir), ↑(sphereWeight up_charge_step j) * (fourierWave y (midNode up_charge_step j • ↑ω) * ↑(up_series_hat s (midNode up_charge_step j ^ 2))) ∂𝕊) - …‖ ≤ ∑ j ∈ range up_charge_count, |up_end_weight s j| * (9 * ((1 + up_end_rest a 0 j) * (1 + up_end_rest b 1 j) - 1))
  simp only [endSum, mul_sum, sum_comm (t := range _), ← sum_sub_distrib, ← integral_const_mul]
  refine norm_sum_le_of_le _ fun j _ => ?_
  --> j : ℕ;  x✝ : j ∈ range up_charge_count
  --> ⊢ ‖∑ x_1, ∫ (a_1 : Dir), ((bif x_1.1 then (starRingEnd ℂ) (endCharge s) else endCharge s) * bif x_1.2 then (starRingEnd ℂ) (endCharge s) else endCharge s) / 2 * (↑(sphereWeight up_charge_step j) * (fourierWave ((bif x_1.1 then ….1 else ((x, x) + centred (up_length a • ↑n)).2) - bif x_1.2 then ….1 else ((x', x') + centred (up_length b • ↑n')).2) (midNode up_charge_step j • ↑a_1) * …)) ∂𝕊 - …‖ ≤ …
  obtain ⟨⟨u, t⟩, u', t'⟩ :=
    And.intro (normLe_endProfile hΔ ha s 0 j) (normLe_endProfile hΔ hb s 1 j)
  --> u : NormLe heightMeasure (endProfile (endCharge s) (up_length a * midNode up_charge_step j / 2)) 3
  --> t : NormLe heightMeasure (fun c => endProfile (endCharge s) (up_length a * midNode up_charge_step j / 2) c - zonalSum (up_end_size a 0) (fun x => ↑(up_end_wave a s 1 x j)) c) (3 * up_end_rest a 0 j)
  --> u' : NormLe heightMeasure (endProfile (endCharge s) (up_length b * midNode up_charge_step j / 2)) 3
  --> t' : NormLe heightMeasure (fun c => endProfile (endCharge s) (up_length b * midNode up_charge_step j / 2) c - zonalSum (up_end_size b 1) (fun x => ↑(up_end_wave b s 1 x j)) c) (3 * up_end_rest b 1 j)
  have m := n.measurePreserving_inner
  --> m : MeasurePreserving (fun n_1 => ⟪↑n, ↑n_1⟫) 𝕊 heightMeasure
  have m' := (-n').measurePreserving_inner
  --> m' : MeasurePreserving (fun n => ⟪↑(-n'), ↑n⟫) 𝕊 heightMeasure
  have i₁ := (t.comp m).integrable_mul (u'.comp m')
  --> i₁ : Integrable (fun x => (endProfile (endCharge s) (up_length a * midNode up_charge_step j / 2) ⟪↑n, ↑x⟫ - zonalSum (up_end_size a 0) (fun x => ↑(up_end_wave a s 1 x j)) ⟪↑n, ↑x⟫) * endProfile (endCharge s) (up_length b * midNode up_charge_step j / 2) ⟪↑(-n'), ↑x⟫) 𝕊
  have i₂ := ((u.sub t).comp m).integrable_mul (t'.comp m')
  rw [← integral_finsetSum _ fun _ _ => integrable_dir,
    ← integral_sub integrable_dir integrable_dir]
  refine (norm_integral_le_of_norm_le ((i₁.norm.fun_add i₂.norm).const_mul |up_end_weight s j|)
    (.of_forall fun ω => ?_)).trans ?_
  --> ω : Dir  ⊢ (long)
  · refine (congrArg norm ?_).trans_le (norm_mul_le_of_le
      (a₁ := fourierWave (midNode up_charge_step j • ω) (x - x') * up_end_weight s j)
      (by simp) (norm_add_le _ _))
    -- A plane wave has one factor for each dipole, and the first table includes the sphere's
    -- weight.
    have e := endSum_fourierWave (endCharge s) x x' n n' ω (up_length a) (up_length b)
      (midNode up_charge_step j)
    --> e : (endSum (endCharge s) ((x, x) + centred (up_length a • ↑n)) ((x', x') + centred (up_length b • ↑n')) fun x => fourierWave x (midNode up_charge_step j • ↑ω)) = endProfile (endCharge s) (up_length a * midNode up_charge_step j / 2) ⟪↑ω, ↑n⟫ * endProfile (endCharge s) (up_length b * midNode up_charge_step j / 2) ⟪-↑ω, ↑n'⟫ * fourierWave (midNode up_charge_step j • ↑ω) (x - x') / 2
    --> ⊢ (long)
    have z (L c) : zonalSum L (up_end_wave a s 0 · j) c =
        up_end_weight s j * zonalSum L (up_end_wave a s 1 · j) c := by
      simp only [zonalSum, up_end_wave, one_ne_zero, reduceIte, one_mul, mul_sum,
        Complex.ofReal_mul, mul_assoc]
    simp only [endSum, Fintype.sum_prod_type, Fintype.sum_bool, z, coe_neg_sphere, inner_neg_left,
      inner_neg_right, real_inner_comm ω.1] at e ⊢
    push_cast [show up_end_weight s j =
        sphereWeight up_charge_step j * up_series_hat s (midNode up_charge_step j ^ 2) / 2 from rfl]
    linear_combination sphereWeight up_charge_step j *
      up_series_hat s (midNode up_charge_step j ^ 2) * e
  rw [integral_const_mul, integral_add i₁.norm i₂.norm]
  linear_combination |up_end_weight s j| * ((t.comp m).integral_norm_mul_le (u'.comp m') +
    ((u.sub t).comp m).integral_norm_mul_le (t'.comp m'))

end Jellium.TwoSided

end Jellium.Upper.TwoSided.Phases

section Jellium.Upper.TwoSided.Angles.Sums

/-!
# From the windows to the blocks

At each distance, the partial waves of the Coulomb energy tell us the errors of dropping the high
degrees, and of summing the others on a grid.

A *cut* is a truncated charge, and a *stump* consists of its low degrees. The result is
`WindowChecks.abs_windows_sub_le`.
-/

open MeasureTheory Real Finset Numerics Jellium.Kick Jellium.Math Jellium.Growth Jellium.Dipoles
open Complex (I)
open scoped Shortcuts

namespace Jellium.TwoSided

/-- The assertions of `Tilts.py` and `Errors.py`. -/
structure AngleChecks : Prop where
  tables : TableChecks
  /-- The nodes and weights of each rule are exactly symmetric. -/
  mirrored : ∀ q < up_rules, ∀ i < up_rule_size q, ∀ j < 3,
    up_node_part q (up_rule_size q - 1 - i) j = -up_node_part q i j ∧
    up_weight_part q (up_rule_size q - 1 - i) j = up_weight_part q i j
  next : ∀ q < up_rules, |up_moment_error q (2 * up_rule_size q)| ≤ 1.6
  degrees : up_side_degree 0 ≤ up_tilt_degrees
  /-- The blocks of a window are among its distances, and the tables cover all of those. -/
  nodes : ∀ u < up_windows, up_window_skip u + up_window_blocks u ≤ up_window_count u ∧
    ∀ i < up_window_count u, up_distance_ready u i = 1
  /-- Each block has the distance, the shells and the cuts of its window, and an even number of
  first tilts. -/
  blocks : ∀ u < up_windows, ∀ i < up_window_blocks u,
    let x := up_first_block u + i
    up_block_distance x = up_window_start u + (up_window_skip u + i) ∧
    up_rule_size (up_block_rule x 0) % 2 = 0 ∧
    up_block_matches x 0 (up_window_shell u 0) (up_window_cut u 0) = 1 ∧
    up_block_matches x 1 (up_window_shell u 1) (up_window_cut u 1) = 1
  strips : ∀ a < up_shells, ∀ s < 2,
    up_axis_strip a s < up_strips ∧ 0 < up_strip_width (up_axis_strip a s) s
  sweep : up_sweep_strip < up_strips ∧ 0 < up_sweep_tube

/-- The Coulomb energy of the degrees below `K` and `K'` of two cuts. -/
noncomputable abbrev stumpEnergy (v w K K' : ℕ) : Space × Space → Space → ℂ :=
  axialOverlap up_charge_count (up_vertex_number (up_cut_zone v)) K K' (up_cut_wave v)
    (up_cut_wave w)

variable {i x u v w q : ℕ} {f : Space × Space → Space → ℂ}

/-- If each charge takes the square root of a wave number's weight, then their Coulomb energy is a
plain overlap. -/
theorem cutEnergy_eq (hΔ : 0 < up_charge_step) (same : up_cut_zone w = up_cut_zone v)
    (count : up_cut_count v ≤ up_zone_count (up_cut_zone v)) :
    cutEnergy v w = fun p => stumpEnergy v w (up_cut_size v) (up_cut_size w) (p.1, p.2) := by
  ext p x
  --> p : Dir × Dir;  x : Space
  --> ⊢ cutEnergy v w p x = stumpEnergy v w (up_cut_size v) (up_cut_size w) (↑p.1, ↑p.2) x
  simp only [cutEnergy, tableEnergy, axialOverlap, ← integral_const_mul]
  rw [sum_subset (range_mono (a := up_zone_count _) (Nat.div_le_self ..)) fun j _ hj => by
    --> j : ℕ;  x✝ : j ∈ range up_charge_count;  hj : j ∉ range (up_zone_count (up_cut_zone v))
    --> ⊢ ∫ (a : Dir), ↑(2 / π * up_zone_step (up_cut_zone v) * (up_cut v j * up_cut w j)) * (zonalSum (up_cut_size v) (fun x => ↑(up_zone_wave (up_cut_zone v) (up_cut_shell v) j x)) (inner ℝ ↑a ↑p.1) * zonalSum (up_cut_size w) (fun x => ↑(up_zone_wave (up_cut_zone v) (up_cut_shell w) j x)) (inner ℝ ↑(-a) ↑p.2) * fourierWave (midNode (up_zone_step (up_cut_zone v)) j • ↑a) x) ∂𝕊 = 0
    simp [up_cut, Nat.sub_eq_zero_of_le (count.trans (not_lt.1 (mem_range.not.1 hj)))]]
  refine sum_congr rfl fun j _ => integral_congr_ae (.of_forall fun ω => ?_)
  --> j : ℕ;  x✝ : j ∈ range up_charge_count;  ω : Dir  ⊢ (long)
  rw [← mul_self_sqrt (x := 2 / π * _) (by unfold up_zone_step; /-> ⊢ 0 ≤ 2 / π * (↑(2 * up_cut_zone v + 1) * up_charge_step) -/ positivity)]
  simp only [zonalSum, up_cut_wave, up_cut_scale, up_vertex_number, up_mid_eq, coe_neg_sphere,
    Complex.ofReal_mul, mul_assoc, ← mul_sum, same]
  ring

theorem AngleChecks.isTiltRule (H : AngleChecks) (hq : q < up_rules) (size : 1 < up_rule_size q) :
    IsTiltRule q :=
  ⟨H.tables.rules.isRule hq, size, fun i hi =>
      have h (j) (hj : j ∈ range 3) := H.mirrored q hq i hi j (mem_range.1 hj)
      ⟨(sum_congr rfl (h · · |>.1)).trans (sum_neg_distrib _), sum_congr rfl (h · · |>.2)⟩,
    H.next q hq⟩

namespace CutsReady

variable (h : CutsReady (up_window_cut u 0) (up_window_cut u 1) i)
include h

/-- One bound serves for all the stumps of a window, when the distance is swept. -/
theorem isRound_stumps {K K' : ℕ} {M : ℝ} (hK : K ≤ up_cut_size (up_window_cut u 0))
    (hK' : K' ≤ up_cut_size (up_window_cut u 1)) (hy : 0 < up_sweep_tube) (hf : IsIsotropic f)
    (round : ∀ n' : Dir, IsRound (arsinh (up_sweep_tube / up_distance i)) M
      fun m => f (Dir.up, n') (up_distance i • m)) :
    IsRound (arsinh (up_sweep_tube / up_distance i)) (up_sweep_energy u * M) fun m => ∫ n',
      stumpEnergy (up_window_cut u 0) (up_window_cut u 1) K K' (Dir.up, n') (up_distance i • m) *
        f (Dir.up, n') (up_distance i • m) ∂𝕊 := by
  refine fun a b e => (hf.isRound_overlap h.pos hy (fun j => ?_) round a b e).mono fun _ _ =>
    mul_le_mul_of_nonneg_right ?_ ((norm_nonneg _).trans ((round a a b e).norm_le 0))
  --> a b : Dir;  e : inner ℝ ↑a ↑b = 0;  j : ℕ  ⊢ 0 < up_vertex_number (up_cut_zone (up_window_cut u 0)) j
  · have := h.step_pos
    --> this : 0 < up_charge_step
    unfold up_vertex_number up_mid up_zone_step
    --> ⊢ 0 < ↑(2 * up_cut_zone (up_window_cut u 0) + 1) * up_charge_step * (1 / 2 + ↑j)
    positivity
  --> a b : Dir;  e : inner ℝ ↑a ↑b = 0;  x✝¹ : ℂ;  x✝ : |x✝¹.im| < arsinh (up_sweep_tube / up_distance i)
  --> ⊢ ∑ j ∈ range up_charge_count, √(∑ l ∈ range K, up_cut_wave (up_window_cut u 0) l j ^ 2) * √(∑ l ∈ range K', up_cut_wave (up_window_cut u 1) l j ^ 2) * √(1 + 1 / tubeGain (2 * (up_vertex_number (up_cut_zone (up_window_cut u 0)) j * up_sweep_tube))) ≤ up_sweep_energy u
  rw [← sum_subset (range_mono (h.count.2.2.trans (Nat.div_le_self ..))) fun j _ hj => by
    --> x✝¹ : |x✝².im| < arsinh (up_sweep_tube / up_distance i);  j : ℕ;  x✝ : j ∈ range up_charge_count
    --> hj : j ∉ range (up_cut_count (up_window_cut u 0))
    --> ⊢ √(∑ l ∈ range K, up_cut_wave (up_window_cut u 0) l j ^ 2) * √(∑ l ∈ range K', up_cut_wave (up_window_cut u 1) l j ^ 2) * √(1 + 1 / tubeGain (2 * (up_vertex_number (up_cut_zone (up_window_cut u 0)) j * up_sweep_tube))) = 0
    simp [up_cut_wave_eq_zero (not_lt.1 (mem_range.not.1 hj))]]
  --> ⊢ ∑ x ∈ range (up_cut_count (up_window_cut u 0)), √(∑ l ∈ range K, up_cut_wave (up_window_cut u 0) l x ^ 2) * √(∑ l ∈ range K', up_cut_wave (up_window_cut u 1) l x ^ 2) * √(1 + 1 / tubeGain (2 * (up_vertex_number (up_cut_zone (up_window_cut u 0)) x * up_sweep_tube))) ≤ up_sweep_energy u
  simp only [up_sweep_energy, up_tube_gain_eq]
  --> ⊢ … ≤ ∑ x ∈ range (up_cut_count (up_window_cut u 0)), √(∑ l ∈ range (up_cut_size (up_window_cut u 0)), up_cut_wave (up_window_cut u 0) l x ^ 2) * √(∑ l ∈ range (up_cut_size (up_window_cut u 1)), up_cut_wave (up_window_cut u 1) l x ^ 2) * √(1 + 1 / tubeGain (2 * (up_vertex_number (up_cut_zone (up_window_cut u 0)) x * up_sweep_tube)))
  gcongr

variable (hf : IsSmoothAt f (up_distance i)
    (fun s => up_axis_tube (up_side_shell (up_window_shell u 0) (up_window_shell u 1) s) s)
    (up_axis_growth (up_window_shell u 0) (up_window_shell u 1) (up_distance i)))
  (hS : ∀ (n n' : Dir) r,
    ‖f (n, n') r‖ ≤ up_shells_bound (up_window_shell u 0) (up_window_shell u 1))
include hf hS

/-- The numerics bound the cost of dropping the degrees from `K` and `K'` on. If both are 0, this is
the cost of dropping the whole distance. -/
theorem norm_stump_sub_le {K K' : ℕ} (hK : K ≤ up_cut_size (up_window_cut u 0))
    (hK' : K' ≤ up_cut_size (up_window_cut u 1)) :
    ‖blockMean (cutEnergy (up_window_cut u 0) (up_window_cut u 1)) f (up_distance i) -
        blockMean (fun p => stumpEnergy (up_window_cut u 0) (up_window_cut u 1) K K' (p.1, p.2)) f
          (up_distance i)‖ ≤
      up_stump_error u i K K' := by
  have key := hf.norm_blockMean_sub_le hK hK' (hS · · _) fun k hk l hl n =>
    h.abs_cutsSum_le hk hl (Nat.sub_le _ (2 * n))
  have e (a c x : ℝ) : |a| * (c * x) ^ 2 = c ^ 2 * (|a| * (x * x)) := by ring
  simp only [e, ← mul_sum] at key
  rwa [cutEnergy_eq h.step_pos h.same h.count.2.2]

/-- **The error of a block**, for any smooth correlation. -/
theorem abs_sub_angleSum_le (H : AngleChecks) (even : up_rule_size (up_block_rule x 0) % 2 = 0)
    (first : up_block_matches x 0 (up_window_shell u 0) (up_window_cut u 0) = 1)
    (second : up_block_matches x 1 (up_window_shell u 1) (up_window_cut u 1) = 1)
    (round : ∀ n' : Dir, IsRound (arsinh (up_sweep_tube / up_distance i))
      (up_sweep_growth (up_window_shell u 0) (up_window_shell u 1) (up_distance i))
      fun m => f (Dir.up, n') (up_distance i • m)) :
    |(blockMean (cutEnergy (up_window_cut u 0) (up_window_cut u 1)) f (up_distance i)).re -
        angleSum (up_block_rule x 0) (up_block_rule x 1) (up_ring_turns x)
          (byAngles (fun p r =>
            stumpEnergy (up_window_cut u 0) (up_window_cut u 1) (up_stump_size (up_block_stump x 0))
              (up_stump_size (up_block_stump x 1)) p r * f p r) (up_distance i)) / 2| ≤
      up_angle_error u i x := by
  obtain ⟨-, -, le, most, hq, size, fits⟩ := flag_eq_one.1 first
  --> le : up_stump_size (up_block_stump x 0) ≤ up_cut_size (up_window_cut u 0)
  --> most : up_stump_size (up_block_stump x 0) ≤ up_side_degree 0;  hq : up_block_rule x 0 < up_rules
  --> size : 1 < up_rule_size (up_block_rule x 0)
  --> fits : up_fits 0 (up_block_rule x 0) 1 1 (up_rule_size (up_block_rule x 0)) = 1
  obtain ⟨-, -, le', most', hq', size', fits'⟩ := flag_eq_one.1 second
  --> le' : up_stump_size (up_block_stump x 1) ≤ up_cut_size (up_window_cut u 1)
  --> most' : up_stump_size (up_block_stump x 1) ≤ up_side_degree 1;  hq' : up_block_rule x 1 < up_rules
  --> size' : 1 < up_rule_size (up_block_rule x 1)
  --> fits' : up_fits 0 (up_block_rule x 1) 1 1 (up_rule_size (up_block_rule x 1)) = 1
  replace hq := H.isTiltRule hq size
  --> hq : IsTiltRule (up_block_rule x 0)
  replace hq' := H.isTiltRule hq' size'
  -- First drop the high degrees. The rest is the error of the grid, one angle at a time.
  --> hq' : IsTiltRule (up_block_rule x 1)
  refine (abs_sub_le _ _ _).trans
    (add_le_add ((Complex.abs_re_le_norm _).trans (h.norm_stump_sub_le hf hS le le')) ?_)
  generalize up_stump_size (up_block_stump x 0) = K, up_stump_size (up_block_stump x 1) = K' at *
  --> K K' : ℕ;  le : K ≤ up_cut_size (up_window_cut u 0);  most : K ≤ up_side_degree 0
  --> le' : K' ≤ up_cut_size (up_window_cut u 1);  most' : K' ≤ up_side_degree 1
  --> ⊢ |(blockMean (fun p => stumpEnergy (up_window_cut u 0) (up_window_cut u 1) K K' (↑p.1, ↑p.2)) f (up_distance i)).re - angleSum (up_block_rule x 0) (up_block_rule x 1) (up_ring_turns x) (byAngles (fun p r => stumpEnergy (up_window_cut u 0) (up_window_cut u 1) K K' p r * f p r) (up_distance i)) / 2| ≤ up_block_error u i K K' x
  unfold up_block_error
  extract_lets -merge a b v w count grain orders nodes growth unit product mean radial coupled
    coefficient slack terms halves width ratio swell others first_tilt _ _
  -- The coefficients of the series bound it at a complex first tilt.
  --> a b v w count : ℕ;  grain : ℝ;  orders : ℕ;  nodes : ℕ → ℕ;  growth : ℕ → ℝ;  unit : ℕ → ℕ → ℝ
  --> product : ℕ → ℕ;  mean : ℕ → ℕ → ℕ;  radial coupled coefficient : ℕ → ℕ → ℕ → ℕ;  slack : ℕ → ℕ
  --> terms : ℕ → ℕ → ℕ;  halves : ℕ;  width ratio : ℕ → ℕ → ℝ;  swell : ℕ → ℕ → ℕ → ℝ;  others : ℕ
  --> first_tilt : ℕ → ℝ;  tilted✝ swept✝ : ℝ
  --> ⊢ … ≤ min tilted✝ swept✝ + ∑ i ∈ range (nodes 0 / 2), up_weight (up_block_rule x 0) i * first_tilt i
  choose! c fixed coef using fun m k l (hk : k < K - m) (hl : l < K' - m) =>
    h.exists_coefficient (k := m + k) (l := m + l) (m := m) (f := radial (m + k) (m + l))
      (by omega) (by omega) (by omega) fun n hn =>
        (ite_eq_left hn).trans <| congrArg (· / count) <| sum_congr rfl fun j hj => by
          --> m k l : ℕ;  hk : k < K - m;  hl : l < K' - m;  n : ℕ;  hn : n < min (m + k) (m + l) + 1;  j : ℕ
          --> hj : j ∈ range (up_cut_count (up_window_cut u 0) / 2)  ⊢ (long)
          simp only [product, digits_spec (mem_range.1 hj), digits_spec (show m + l < K' by omega),
            v, w, count]
  --> c : ℕ → ℕ → ℕ → ℝ
  --> fixed : ∀ (m k l : ℕ), k < K - m → l < K' - m → IsFixed (up_fix_total 4 (min (m + k) (m + l) + 1) (∑ n ∈ range (min (m + k) (m + l) + 1), up_fix_mul (radial (m + k) (m + l) n) (up_gaunt_word (up_gaunt_row 0 0 (m + k) (m + l) m + n)))) (c m k l) ↑((m + l + 1) * 8716288)
  --> coef : ∀ (m k l : ℕ), k < K - m → l < K' - m → cutsCoef (up_window_cut u 0) (up_window_cut u 1) i m (m + k) (m + l) = I ^ ((m + k + (m + l)) % 2) * ↑((-1) ^ (m + k) * (↑(up_cut_count (up_window_cut u 0)) * up_cut_unit (up_window_cut u 0) (m + k) * up_cut_unit (up_window_cut u 1) (m + l) * c m k l))
  replace fixed {m k l} (hk : k < K - m) (hl : l < K' - m) :
      IsFixed (coefficient m l k) (c m k l) (slack (m + l)) := by
    simpa only [coefficient, hk, hl, and_self, ite_true] using fixed m k l hk hl
  let V := tiltSeries K K' fun m k l => cutsCoef v w i m (m + k) (m + l)
  have series (c c' φ) : V _ _ _ = _ := tiltSeries_overlapCoef c c' φ
  -- For that tilt we take the better of two bounds: by turning the axis, or sweeping the distance.
  --> series : ∀ (c c' φ : ℝ), V (arccos c) (arccos c') φ = byAngles (axialOverlap up_charge_count (up_vertex_number (up_cut_zone v)) K K' (up_cut_wave v) (up_cut_wave w)) (up_distance i) (arccos c) (arccos c') φ
  refine le_of_eq_of_le ?_ <| hq.abs_sub_angleSum_le (T := up_ring_turns x)
    (F := fun θ θ' φ => V θ θ' φ * byAngles f (up_distance i) θ θ' φ) hq' even
    (fun _ _ _ => by
      --> ⊢ V (arccos (-x✝²)) (arccos (-x✝¹)) x✝ * byAngles f (up_distance i) (arccos (-x✝²)) (arccos (-x✝¹)) x✝ = (starRingEnd ℂ) (V (arccos x✝²) (arccos x✝¹) x✝ * byAngles f (up_distance i) (arccos x✝²) (arccos x✝¹) x✝)
      simp only [series, isIsotropic_axialOverlap.neg_heights, hf.neg_heights, map_mul])
    (le_min ((hf.isCyclic_first (most.trans H.degrees) fun m k hk l hl => ?_).norm_tilt_sub_le hq)
      ?_) fun n hn => ?_
  --> ⊢ … = |(∫ (c : ℝ), ∫ (c' : ℝ), ∫ (φ : ℝ), V (arccos c) (arccos c') φ * byAngles f (up_distance i) (arccos c) (arccos c') φ ∂turnMeasure ∂heightMeasure ∂heightMeasure).re - (angleSum (up_block_rule x 0) (up_block_rule x 1) (up_ring_turns x) fun θ θ' φ => V θ θ' φ * byAngles f (up_distance i) θ θ' φ) / 2|
  · simp only [angleSum, series]
    rw [blockMean, (isIsotropic_axialOverlap.mul hf.1).integral_three,
      (isIsotropic_axialOverlap.mul hf.1).integral_two]
    rfl
  --> m k : ℕ;  hk : k < K - m;  l : ℕ;  hl : l < K' - m
  --> ⊢ ‖cutsCoef v w i m (m + k) (m + l)‖ ≤ unit (m + k) (m + l) * ↑(up_fix_size 1 (coefficient m l k) (slack (m + l)))
  · have ⟨_, _⟩ := And.intro (up_cut_unit_pos v (m + k)) (up_cut_unit_pos w (m + l))
    --> left✝ : 0 < up_cut_unit v (m + k);  right✝ : 0 < up_cut_unit w (m + l)
    grw [coef m k l hk hl, mul_comm_div, ← show (2 : ℝ) ^ 51 = 0x8000000000000 by norm_num,
      ← (fixed hk hl).abs_le_size]
    --> ⊢ ‖I ^ ((m + k + (m + l)) % 2) * ↑((-1) ^ (m + k) * (↑(up_cut_count (up_window_cut u 0)) * up_cut_unit (up_window_cut u 0) (m + k) * up_cut_unit (up_window_cut u 1) (m + l) * c m k l))‖ ≤ ↑count * up_cut_unit v (m + k) * up_cut_unit w (m + l) * |c m k l|
    simp [abs_of_pos, up_cut_unit_pos, count, v, w]
  · simp only [series]
    exact ((isIsotropic_axialOverlap.mul hf.1).isCyclic_sweep
      (h.isRound_stumps le le' H.sweep.2 hf.1 round)).norm_tilt_sub_le hq
  -- At node `n` of the first tilt we sum over the first degree, which bounds it for the second.
  --> n : ℕ;  hn : n < up_rule_size (up_block_rule x 0) / 2  ⊢ (long)
  unfold first_tilt
  extract_lets node tilt mass parity size wave ring
  --> node : ℕ;  tilt mass : ℕ → ℕ → ℕ;  parity : ℕ → ℕ → ℕ → ℕ;  size : ℕ → ℕ → ℕ;  wave : ℕ → ℕ → ℝ
  --> ring : ℕ → ℝ  ⊢ (long)
  have ⟨_, _⟩ := And.intro (up_cut_units_nonneg v) (up_cut_units_nonneg w)
  --> left✝ : 0 ≤ up_cut_units v;  right✝ : 0 ≤ up_cut_units w  ⊢ (long)
  have tilted (m l) (hl : l < K' - m) : ‖∑ k ∈ range (K - m), cutsCoef v w i m (m + k) (m + l) *
      tiltFactor m k (arccos (up_node (up_block_rule x 0) n))‖ ≤ grain * size m l := by
    choose! s share eq using fun k hk =>
      exists_cut_share ((Nat.add_lt_of_lt_sub' (a := m) (b := k) hk).trans_le le)
    --> s : ℕ → ℝ;  share : ∀ k < K - m, IsFixed (up_cut_share (up_window_cut u 0) (m + k)) (s k) 4
    --> eq : ∀ k < K - m, up_cut_unit (up_window_cut u 0) (m + k) = up_cut_units (up_window_cut u 0) * s k
    obtain ⟨s', share', eq'⟩ := exists_cut_share ((Nat.add_lt_of_lt_sub' hl).trans_le le')
    --> s' : ℝ;  share' : IsFixed (up_cut_share (up_window_cut u 1) (m + l)) s' 4
    --> eq' : up_cut_unit (up_window_cut u 1) (m + l) = up_cut_units (up_window_cut u 1) * s'
    let z (k) := c m k l * (s k * tiltFactor m k (arccos (up_node (up_block_rule x 0) n)))
    have word {k} (hk : k < K - m) :=
      ((share k hk).mul (hq.isFixed_tilt (i := n) (m := m) (k := k) fits (by omega))).mono (δ := 11)
        (by norm_num)
    -- Even and odd degrees differ by a factor `I`, so their two sums add in squares.
    --> word : ∀ {k : ℕ}, k < K - m → IsFixed (up_fix_mul (up_cut_share (up_window_cut u 0) (m + k)) (up_tilt_word (up_row 0 (up_block_rule x 0) 0 0 + n) m k)) (s k * tiltFactor m k (arccos (up_node (up_block_rule x 0) n))) 11
    have part (t) : |∑ k ∈ range (terms m t), z (2 * k + t)| ≤ parity m l t / 2 ^ 51 :=
      have lt {k} (hk : k < (K - m + 1 - t) / 2) : 2 * k + t < K - m := by omega
      IsFixed.abs_dot_le (fun _ hk => fixed (lt hk) hl) fun k hk => by
        --> t : ℕ;  lt : ∀ {k : ℕ}, k < (K - m + 1 - t) / 2 → 2 * k + t < K - m;  k : ℕ;  hk : k < terms m t
        --> ⊢ IsFixed (tilt m (2 * k + t)) (s (2 * k + t) * tiltFactor m (2 * k + t) …) 11
        simpa only [tilt, ite_eq_left (lt hk)] using word (lt hk)
    calc _ = ‖(count * up_cut_units v * up_cut_units w * s' * (-1) ^ m : ℝ) *
          ∑ k ∈ range (K - m), I ^ ((k + l) % 2) * ((-1) ^ k * z k : ℝ)‖ := by
          refine congrArg _ ((sum_congr rfl fun k hk => ?_).trans (mul_sum ..).symm)
          --> k : ℕ;  hk : k ∈ range (K - m)  ⊢ … = … * (I ^ ((k + l) % 2) * ↑((-1) ^ k * z k))
          rw [coef m k l (mem_range.1 hk) hl, eq k (mem_range.1 hk), eq',
            show (m + k + (m + l)) % 2 = (k + l) % 2 by omega]
          --> ⊢ I ^ ((k + l) % 2) * ↑((-1) ^ (m + k) * (↑(up_cut_count (up_window_cut u 0)) * (up_cut_units (up_window_cut u 0) * s k) * (up_cut_units (up_window_cut u 1) * s') * c m k l)) * … = …
          push_cast [z]
          --> ⊢ I ^ ((k + l) % 2) * ((-1) ^ (m + k) * (↑(up_cut_count (up_window_cut u 0)) * (↑(up_cut_units (up_window_cut u 0)) * ↑(s k)) * (↑(up_cut_units (up_window_cut u 1)) * ↑s') * ↑(c m k l))) * … = ↑count * ↑(up_cut_units v) * ↑(up_cut_units w) * ↑s' * (-1) ^ m * (I ^ ((k + l) % 2) * ((-1) ^ k * (↑(c m k l) * (↑(s k) * ↑(tiltFactor m k (arccos (up_node (up_block_rule x 0) n)))))))
          ring
      _ ≤ _ := by
        grw [norm_mul, norm_sum_alternating, sqrt_le_fix_length (part 0) (part 1),
          Complex.norm_real, norm_eq_abs, abs_mul, abs_mul, share'.abs_le_size (e := 4),
          abs_of_nonneg (by positivity), show size m l = _ from ite_eq_left hl, ← le_fix_times]
        --> ⊢ … * (↑(up_fix_size 1 (up_cut_share (up_window_cut u 1) (m + l)) 4) / 2 ^ 51) * |(-1) ^ m| * (↑(up_fix_length (parity m l 0) (parity m l 1)) / 2 ^ 51) ≤ grain * (↑(1024 * up_fix_size 1 (up_cut_share w (m + l)) 4) * (↑(up_fix_length (parity m l 0) (parity m l 1)) / 2 ^ 51))
        exact le_of_eq (by simp [grain]; /-> ⊢ … * … = ↑count * up_cut_units v * up_cut_units w / 2305843009213693952 * (1024 * ↑(up_fix_size 1 (up_cut_share w (m + l)) 4) * …) -/ ring)
  replace most' := most'.trans H.tables.plain.1
  --> most' : K' ≤ up_side_degree 0  ⊢ (long)
  refine ⟨_, _, ring, rfl, hf.isCyclic_second tilted (most'.trans H.degrees), fun j hj => ?_⟩
  -- At node `j` of the second tilt only the orders remain, and we may turn either axis.
  --> j : ℕ;  hj : j < up_rule_size (up_block_rule x 1)  ⊢ (long)
  unfold ring
  extract_lets twin turns low turn
  --> twin turns low : ℕ;  turn : ℕ → ℕ → ℝ  ⊢ (long)
  have same : up_node (up_block_rule x 1) j ^ 2 = up_node (up_block_rule x 1) twin ^ 2 := by
    rcases min_choice j (nodes 1 - 1 - j) with e | e <;> simp [twin, e, nodes, hq'.mirror j hj]
  have key {η B} (strip) := hf.norm_third_sub_le (η := η) (B := B) (Y := wave twin) tilted
    (θ' := arccos (up_node (up_block_rule x 1) j)) (fun m => by
      --> η B : ℝ
      --> strip : Strip η (fun x => B) (byAngles f (up_distance i) (arccos (up_node (up_block_rule x 0) n)) (arccos (up_node (up_block_rule x 1) j)))
      --> m : ℕ
      --> ⊢ ∑ l ∈ range (K' - m), grain * ↑(size m l) * |tiltFactor m l (arccos (up_node (up_block_rule x 1) j))| ≤ wave twin m
      simp only [wave, Nat.cast_sum, mul_sum, mul_assoc grain, abs_tiltFactor_congr same]
      --> ⊢ ∑ x_1 ∈ range (K' - m), grain * (↑(size m x_1) * |tiltFactor m x_1 (arccos (up_node (up_block_rule x 1) twin))|) ≤ ∑ i ∈ range (K' - m), grain * ↑(up_fix_times (size m i) (up_fix_size 1 (up_tilt_word (others + twin) m i) 4))
      refine sum_le_sum fun l hl => ?_
      --> l : ℕ;  hl : l ∈ range (K' - m)
      --> ⊢ grain * (↑(size m l) * |tiltFactor m l …|) ≤ grain * ↑(up_fix_times (size m l) (up_fix_size 1 (up_tilt_word (others + twin) m l) 4))
      have lt := (Nat.add_lt_of_lt_sub' (mem_range.1 hl)).trans_le most'
      --> lt : m + l < up_side_degree 0
      grw [(hq'.isFixed_tilt fits' ⟨by unfold twin nodes; omega, lt⟩).abs_le_size (e := 4),
        le_fix_times])
    strip (K := low) (N := turns) (min_le_left ..) (Nat.succ_pos _)
  obtain ⟨left, right⟩ := hf.strip_azimuth (hq.node n (by omega)).1 (hq'.node j hj).1
  --> left : Strip (up_circle_width (up_axis_tube (up_side_shell (up_window_shell u 0) (up_window_shell u 1) 0) 0) (up_node (up_block_rule x 0) n)) (fun x => up_axis_growth (up_window_shell u 0) (up_window_shell u 1) (up_distance i) 0) (byAngles f (up_distance i) (arccos (up_node (up_block_rule x 0) n)) (arccos (up_node (up_block_rule x 1) j)))
  --> right : Strip (up_circle_width (up_axis_tube (up_side_shell (up_window_shell u 0) (up_window_shell u 1) 1) 1) (up_node (up_block_rule x 1) j)) (fun x => up_axis_growth (up_window_shell u 0) (up_window_shell u 1) (up_distance i) 1) (byAngles f (up_distance i) (arccos (up_node (up_block_rule x 0) n)) (arccos (up_node (up_block_rule x 1) j)))
  --> ⊢ (long)
  rw [up_circle_width, same] at right
  --> right : Strip (up_arsinh (up_axis_tube … 1 / √(1 - up_node (up_block_rule x 1) twin ^ 2))) … …
  --> ⊢ (long)
  split_ifs
  --> h✝ : width 1 twin < 0.99 * width 0 n  ⊢ (long)
  exacts [key left, key right]

end CutsReady

namespace WindowChecks

variable (h : WindowChecks)
include h

/-- **The phases and the noise are overlaps of vertices.** -/
theorem hasPhases (ends : ∀ s < 3, EndChecks s)
    (near : ∀ i < up_distances, up_distance i < up_farthest) : HasPhases seriesFun := by
  intro a ha b hb i hi g g' hr A B w
  --> a : ℕ;  ha : a < up_shells;  b : ℕ;  hb : b < up_shells;  i : ℕ;  hi : i < up_distances
  --> g g' : RigidMotion;  hr : ‖g 0 - g' 0‖ = up_distance i;  A B : Dipole;  w : ℕ → ℂ
  --> ⊢ (∀ s < 2, |seriesFun s (B.1 - A.1) - seriesFun s (B.2 - A.2) - (w s).im| ≤ up_phase_error a b) ∧ ‖-↑(Kick.noise (seriesFun 2) A B) - w 2‖ ≤ up_phase_error a b
  have vertex {a s t} (ha : a < up_shells) (hs : s < 3) (ht : t < 2) :
      up_vertex_size (up_phase_vertex a s t) = up_end_size a t ∧
      up_vertex (up_phase_vertex a s t) = up_end_wave a s t ∧
      up_vertex_zone (up_phase_vertex a s t) = 0 := by
    have : let v := 6 * a + 2 * s + t
           v < 6 * up_shells ∧ v / 6 = a ∧ v / 2 % 3 = s ∧ v % 2 = t := by dsimp only; /-> ⊢ 6 * a + 2 * s + t < 6 * up_shells ∧ (6 * a + 2 * s + t) / 6 = a ∧ (6 * a + 2 * s + t) / 2 % 3 = s ∧ (6 * a + 2 * s + t) % 2 = t -/ omega
    simp only [funext_iff, up_vertex_size, up_vertex, up_phase_vertex, up_ends, this, ite_true,
      implies_true, and_self, up_vertex_zone]
  have key (s) (hs : s < 3) :
      ‖endSum (endCharge s) A B (seriesFun s ·) - w s‖ ≤ up_phase_error a b := by
    have := norm_endSum_sub_le h.rule.1 (ends s hs) (h.strips.hasCells s (by omega)).width
      (h.lengths a ha) (h.lengths b hb) ⟨g.linearIsometryEquiv Dir.up, by simp⟩
      ⟨g'.linearIsometryEquiv Dir.up, by simp⟩ (hr.trans_le (near i hi).le)
    simp only [A, B, w, vertexOverlap, waveOverlap_axial, vertex ha hs two_pos,
      vertex hb hs one_lt_two, dipole_eq_centred, axialOverlap, up_vertex_number, up_mid_eq,
      show up_zone_step 0 = up_charge_step by simp [up_zone_step]]
    exact this.trans (by interval_cases s <;> simp [up_phase_error])
  refine ⟨fun s hs => le_of_eq_of_le ?_ ((Complex.abs_im_le_norm _).trans (key s (by omega))),
    le_of_eq_of_le (congrArg (‖· - w 2‖) ?_) (key 2 (by decide))⟩
  --> s : ℕ;  hs : s < 2  ⊢ … = |((endSum (endCharge s) A B fun x => ↑(seriesFun s x)) - w s).im|
  · have even := (isCentral_series h.strips.hasCells s (by omega)).comm
    --> even : ∀ (x y : Space), seriesFun s (x - y) = seriesFun s (y - x)
    rw [even B.1, even B.2]
    --> ⊢ |seriesFun s (A.1 - B.1) - seriesFun s (A.2 - B.2) - (w s).im| = …
    simp [endSum, endCharge, hs, Fintype.sum_prod_type, sub_eq_add_neg, -Order.lt_two_iff]
  --> ⊢ -↑(Kick.noise (seriesFun 2) A B) = endSum (endCharge 2) A B fun x => ↑(seriesFun 2 x)
  · simp [endSum, endCharge, Fintype.sum_prod_type, Kick.noise, Complex.ext_iff]
    --> ⊢ -seriesFun 2 (A.2 - B.2) + (seriesFun 2 (A.2 - B.1) - (seriesFun 2 (A.1 - B.1) - seriesFun 2 (A.1 - B.2))) = -seriesFun 2 (A.1 - B.1) + seriesFun 2 (A.1 - B.2) + (seriesFun 2 (A.2 - B.1) + -seriesFun 2 (A.2 - B.2))
    ring

/-- The sum over a block's nodes is the rule whose error we bounded, applied to the residual. -/
theorem blockSum_eq (ha : up_block_shell x 0 < up_shells) (hb : up_block_shell x 1 < up_shells)
    (hz : up_cut_zone (up_stump_cut (up_block_stump x 0)) < 2) :
    blockSum seriesFun x = angleSum (up_block_rule x 0) (up_block_rule x 1) (up_ring_turns x)
      (byAngles (fun p r =>
          stumpEnergy (up_stump_cut (up_block_stump x 0)) (up_stump_cut (up_block_stump x 1))
              (up_stump_size (up_block_stump x 0)) (up_stump_size (up_block_stump x 1)) p r *
            chargeResidual (up_block_shell x 0) (up_block_shell x 1) p r)
        (up_distance (up_block_distance x))) := by
  have stump (s) : up_vertex_size (up_block_vertex x s) = up_stump_size (up_block_stump x s) ∧
      up_vertex (up_block_vertex x s) = up_cut_wave (up_stump_cut (up_block_stump x s)) := by
    simp [funext_iff, up_vertex_size, up_vertex, up_block_vertex]
  have zone : up_vertex_zone (up_block_vertex x 0) = _ :=
    .trans (by simp [up_vertex_zone, up_block_vertex]) (Nat.mod_eq_of_lt hz)
  --> zone : up_vertex_zone (up_block_vertex x 0) = up_cut_zone (up_stump_cut (up_block_stump x 0))
  have zero : onAxis 0 = 0 := by rw [← smul_up, zero_smul]
  simp only [blockSum, blockSumOf, angleSum, vertexOverlap, stump, zone, ← byAngles_axialOverlap,
    byAngles, h.chargeResidual_eq, up_charge_length_shell, ha, hb, dipole_eq_centred, place_apply,
    place_linear, map_zero, add_zero, zero, Prod.mk_zero_zero, zero_add, up_turn_angle]
  rfl

/-- Each distance of a window either has a block, and costs the error of its grid of angles, or is
dropped, and costs its whole size. -/
theorem abs_windowSum_sub_le (H : AngleChecks) (hu : u < up_windows) :
    |(up_window_orders u * windowSum u).re - ∑ i ∈ range (up_window_blocks u),
        up_block_weight (up_first_block u + i) * blockSum seriesFun (up_first_block u + i)| ≤
      up_angle_loss u := by
  obtain ⟨count, ready⟩ := H.nodes u hu
  --> count : up_window_skip u + up_window_blocks u ≤ up_window_count u
  --> ready : ∀ i < up_window_count u, up_distance_ready u i = 1
  have shift (F : ℕ → ℝ) : ∑ i ∈ range (up_window_blocks u), F i =
      ∑ i ∈ range (up_window_count u),
        if i ∈ Ico (up_window_skip u) (up_window_skip u + up_window_blocks u) then
          F (i - up_window_skip u) else 0 := by
    rw [sum_ite_mem, inter_eq_right.2 (by grind), sum_Ico_eq_sum_range]
    --> ⊢ … = ∑ k ∈ range (up_window_skip u + up_window_blocks u - up_window_skip u), F (up_window_skip u + k - up_window_skip u)
    simp
  -- Compare the sums at each distance, where the residual is bounded, and smooth in the axes.
  rw [shift, windowSum, mul_sum, Complex.re_sum, ← sum_sub_distrib]
  --> ⊢ |∑ x ∈ range (up_window_count u), ((↑(up_window_orders u) * (↑(up_window_weight u x) * windowMean u x)).re - if x ∈ Ico (up_window_skip u) (up_window_skip u + up_window_blocks u) then up_block_weight (up_first_block u + (x - up_window_skip u)) * blockSum seriesFun (up_first_block u + (x - up_window_skip u)) else 0)| ≤ up_angle_loss u
  refine norm_sum_le_of_le (E := ℝ) _ fun i hi => ?_
  --> i : ℕ;  hi : i ∈ range (up_window_count u)  ⊢ (long)
  rw [mem_range] at hi
  --> hi : i < up_window_count u  ⊢ (long)
  obtain ⟨step, -, -, -, -, -, -, side⟩ := (h.windows u hu).resolve_left (by omega)
  --> step : 0 < up_window_step u
  --> side : ∀ s < 2, 0 < up_strip_width (up_window_strip u s) s ∧ up_window_cut u s < up_cuts ∧ up_cut_shell (up_window_cut u s) = up_window_shell u s ∧ up_cut_zone (up_window_cut u s) = u % 2
  --> ⊢ (long)
  obtain ⟨spacing, node, fits, few, count⟩ := flag_eq_one.1 (ready i hi)
  --> spacing : up_distance_spacing (up_window_start u + i) = up_window_spacing u
  --> node : up_distance_node (up_window_start u + i) = i
  --> fits : up_fits 2 (8 * (up_window_start u + i) + up_cut_zone (up_window_cut u 0)) 1 (up_cut_size (up_window_cut u 0) + up_cut_size (up_window_cut u 1) - 1) (up_cut_count (up_window_cut u 0)) = 1
  --> few : up_cut_size (up_window_cut u 0) + up_cut_size (up_window_cut u 1) - 1 ≤ 160
  --> count : 0 < up_cut_count (up_window_cut u 0) ∧ up_cut_count (up_window_cut u 0) % 2 = 0 ∧ up_cut_count (up_window_cut u 0) ≤ up_zone_count (up_cut_zone (up_window_cut u 0))
  --> ⊢ (long)
  have hr : up_distance (up_window_start u + i) = up_mid (up_window_step u) i := by
    rw [up_distance, spacing, node, up_window_step]
  have zone := (side 0 two_pos).2.2.2
  --> zone : up_cut_zone (up_window_cut u 0) = u % 2  ⊢ (long)
  have lt := up_window_shell_lt hu
  --> lt : ∀ (s : ℕ), up_window_shell u s < up_shells  ⊢ (long)
  have cuts := CutsReady.mk H.tables count ⟨fits, few⟩ h.rule.1
    (by rw [hr, up_mid]; positivity) (by omega) ((side 1 one_lt_two).2.2.2.trans zone.symm)
  --> cuts : CutsReady (up_window_cut u 0) (up_window_cut u 1) (up_window_start u + i)  ⊢ (long)
  have hf := h.isSmoothAt (lt 0) (lt 1) H.strips (up_distance (up_window_start u + i))
  --> hf : IsSmoothAt (chargeResidual (up_window_shell u 0) (up_window_shell u 1)) (up_distance (up_window_start u + i)) (fun s => up_axis_tube (up_side_shell (up_window_shell u 0) (up_window_shell u 1) s) s) (up_axis_growth (up_window_shell u 0) (up_window_shell u 1) (up_distance (up_window_start u + i)))
  --> ⊢ (long)
  have hS := h.norm_le (lt 0) (lt 1)
  --> hS : ∀ (n n' : Dir) (r : Space), ‖chargeResidual (up_window_shell u 0) (up_window_shell u 1) (↑n, ↑n') r‖ ≤ up_shells_bound (up_window_shell u 0) (up_window_shell u 1)
  --> ⊢ (long)
  simp only [mem_Ico, windowMean, Complex.re_ofReal_mul, ← hr]
  split_ifs with kept
  -- A distance that is kept has a block, with the same shells, cuts and weight.
  --> kept : up_window_skip u ≤ i ∧ i < up_window_skip u + up_window_blocks u  ⊢ (long)
  · obtain ⟨place, even, first, second⟩ := H.blocks u hu (i - up_window_skip u) (by omega)
    --> place : up_block_distance (up_first_block u + (i - up_window_skip u)) = up_window_start u + (up_window_skip u + (i - up_window_skip u))
    --> even : up_rule_size (up_block_rule (up_first_block u + (i - up_window_skip u)) 0) % 2 = 0
    --> first : up_block_matches (up_first_block u + (i - up_window_skip u)) 0 (up_window_shell u 0) (up_window_cut u 0) = 1
    --> second : up_block_matches (up_first_block u + (i - up_window_skip u)) 1 (up_window_shell u 1) (up_window_cut u 1) = 1
    --> ⊢ (long)
    rw [Nat.add_sub_cancel' kept.1] at place
    --> place : up_block_distance (up_first_block u + (i - up_window_skip u)) = up_window_start u + i
    --> ⊢ (long)
    obtain ⟨ea, ev, -⟩ := flag_eq_one.1 first
    --> ea : up_block_shell (up_first_block u + (i - up_window_skip u)) 0 = up_window_shell u 0
    --> ev : up_stump_cut (up_block_stump (up_first_block u + (i - up_window_skip u)) 0) = up_window_cut u 0
    --> ⊢ (long)
    obtain ⟨eb, ew, -⟩ := flag_eq_one.1 second
    --> eb : up_block_shell (up_first_block u + (i - up_window_skip u)) 1 = up_window_shell u 1
    --> ew : up_stump_cut (up_block_stump (up_first_block u + (i - up_window_skip u)) 1) = up_window_cut u 1
    --> ⊢ (long)
    refine le_of_eq_of_le (congrArg _ ?_) (norm_mul_le_of_le (α := ℝ) le_rfl
      (cuts.abs_sub_angleSum_le hf hS H even first second
        (h.isRound_distance (lt 0) (lt 1) H.sweep cuts.pos _)))
    rw [h.blockSum_eq (ea ▸ lt 0) (eb ▸ lt 1) (ev ▸ cuts.zone)]
    have same : up_pair_window (up_window_shell u 0) (up_window_shell u 1) (u % 2) = u := by
      simp [up_pair_window, up_window_shell, Nat.div_add_mod']
    simp only [up_block_weight, place, node, ea, eb, ev, ew, zone, same]
    ring
  -- To drop a distance is to keep none of its degrees.
  --> kept : ¬(up_window_skip u ≤ i ∧ i < up_window_skip u + up_window_blocks u)
  --> ⊢ ‖up_window_orders u * (up_window_weight u i * (blockMean (cutEnergy (up_window_cut u 0) (up_window_cut u 1)) (chargeResidual (up_window_shell u 0) (up_window_shell u 1)) (up_distance (up_window_start u + i))).re) - 0‖ ≤ |up_window_orders u * up_window_weight u i| * up_stump_error u (up_window_start u + i) 0 0
  · refine le_of_eq_of_le (congrArg _ ?_) (norm_mul_le_of_le (α := ℝ) le_rfl
      ((Complex.abs_re_le_norm _).trans (cuts.norm_stump_sub_le hf hS zero_le zero_le)))
    --> ⊢ … = … * (blockMean (cutEnergy (up_window_cut u 0) (up_window_cut u 1)) (chargeResidual (up_window_shell u 0) (up_window_shell u 1)) (up_distance (up_window_start u + i)) - blockMean (fun p => stumpEnergy (up_window_cut u 0) (up_window_cut u 1) 0 0 (↑p.1, ↑p.2)) (chargeResidual (up_window_shell u 0) (up_window_shell u 1)) (up_distance (up_window_start u + i))).re
    simp [blockMean, axialOverlap, zonalSum, mul_assoc]

/-- **The windows are the sum of the blocks.** -/
theorem abs_windows_sub_le (H : AngleChecks) :
    |(∑ u ∈ range up_windows, up_window_orders u * windowSum u).re -
      ∑ x ∈ range up_blocks, up_block_weight x * blockSum seriesFun x| ≤ up_angles_loss := by
  rw [up_blocks, up_first_block, sum_runs, Complex.re_sum, ← sum_sub_distrib]
  --> ⊢ |∑ x ∈ range up_windows, ((↑(up_window_orders x) * windowSum x).re - ∑ b ∈ range (up_window_blocks x), up_block_weight (∑ j ∈ range x, up_window_blocks j + b) * blockSum seriesFun (∑ j ∈ range x, up_window_blocks j + b))| ≤ up_angles_loss
  exact norm_sum_le_of_le (E := ℝ) _ fun u hu => h.abs_windowSum_sub_le H (mem_range.1 hu)

end WindowChecks

end Jellium.TwoSided

end Jellium.Upper.TwoSided.Angles.Sums

/-!
----------------------------------------------------------------------------------------------------
# Chapter 11. What a complex end costs

A small matrix gives the constants in the strips, which the earlier chapters assume:
`Growth.BiasChecks.costsHold`.

* `Bias.Basis`: A basis and a grid around one complex end
* `Bias.Costs`: The costs of a complex end
-/

section Jellium.Upper.TwoSided.Bias.Basis

/-!
# A basis and a grid around one complex end

We use the real orbitals of low degree. The others almost vanish near the end, so a weight that is
large only there hardly acts on them.

`BiasGrid.cubature` is the error of the grid, and `BiasGrid.missed` bounds those other orbitals
under a Gaussian.

## The folder

The a priori bounds of `Upper/Growth` assume three numbers for each complex end of a dipole
(`IsBias`). They bound the determinant and the inverse of the weight that this end gives to a sea.
`Costs` applies `Math/Operator/Fischer` to the matrix that `Biases.py` computes in this basis. The
result is `BiasChecks.costsHold`.
-/

open MeasureTheory Real Finset Numerics Jellium.Kick Jellium.Math Jellium.TwoSided.Sea
  Jellium.Dipoles Jellium.TwoSided
open Complex (I)
open scoped Shortcuts ComplexInnerProductSpace ComplexConjugate

namespace Jellium.Growth

/-- The assertions of `Biases.py` about its grid and its basis. -/
structure BiasGrid : Prop where
  rules : ∀ q < up_halves, IsHalfRule q
  tube : 0 < up_bias_tube
  step : 0 < up_bias_step
  rule : up_bias_rule < up_halves
  degrees : 0 < up_bias_degrees
  most : up_bias_degrees ≤ up_most 0

/-- A block has an order, and a cosine or a sine. -/
noncomputable abbrev biasBlocks : Finset (Σ _ : ℕ, ℕ) := slots (range up_bias_degrees) up_copies

/-- The `seaBasis` of sea number `s`, made real. -/
noncomputable def realBasis (s : ℕ) (k : Σ _ : ℕ, ℕ) (i : ℕ) : Orbital :=
  conj (unitOf (k.1 + up_level i)) • seaBasis (fermi s) k.1 k.2 i

variable {k : Σ _ : ℕ, ℕ} {i j m s t : ℕ} {a η K M N : ℝ}

/-- Two entire functions that agree on the real line are equal. -/
theorem eq_of_ofReal {f g : ℂ → ℂ} (hf : Differentiable ℂ f) (hg : Differentiable ℂ g)
    (h : ∀ x : ℝ, f x = g x) (z : ℂ) : f z = g z :=
  eq_of_ofSpace (f := (f <| · 0)) (g := (g <| · 0)) (by fun_prop) (by fun_prop)
    (fun _ => h _) fun _ => z

/-- At an imaginary point, a real recurrence from `sinh` and `cosh` gives `jₙ(z) / zⁿ`. -/
theorem up_bias_bessel_eq (h : 0 < up_bias_scaled j) (n : ℕ) :
    up_bias_bessel j n = cbesselRed n (up_bias_scaled j * I) := by
  have h₀ := eq_of_ofReal (f := fun z => z * cbessel 0 z) (g := .sin) (by fun_prop) (by fun_prop)
    (fun x => ofReal_bessel .. ▸ mod_cast mul_bessel_zero x) (up_bias_scaled j * I)
  --> h₀ : ↑(up_bias_scaled j) * I * cbessel 0 (↑(up_bias_scaled j) * I) = Complex.sin (↑(up_bias_scaled j) * I)
  have h₁ := eq_of_ofReal (f := fun z => z * cbessel 1 z) (g := fun z => cbessel 0 z - z.cos)
    (by fun_prop) (by fun_prop)
    (fun x => by simp only [← ofReal_bessel]; /-> x : ℝ  ⊢ ↑x * ↑(bessel 1 x) = ↑(bessel 0 x) - Complex.cos ↑x -/ exact_mod_cast mul_bessel_one x)
    (up_bias_scaled j * I)
  --> h₁ : ↑(up_bias_scaled j) * I * cbessel 1 (↑(up_bias_scaled j) * I) = cbessel 0 (↑(up_bias_scaled j) * I) - Complex.cos (↑(up_bias_scaled j) * I)
  have ne := Complex.ofReal_ne_zero.2 h.ne'
  --> ne : ↑(up_bias_scaled j) ≠ 0
  simp only [cbessel, Complex.sin_mul_I, Complex.cos_mul_I, Complex.sinh, Complex.cosh] at h₀ h₁
  --> h₀ : ↑(up_bias_scaled j) * I * ((↑(up_bias_scaled j) * I) ^ 0 * cbesselRed 0 (↑(up_bias_scaled j) * I)) = (Complex.exp ↑(up_bias_scaled j) - Complex.exp (-↑(up_bias_scaled j))) / 2 * I
  --> h₁ : ↑(up_bias_scaled j) * I * ((↑(up_bias_scaled j) * I) ^ 1 * cbesselRed 1 (↑(up_bias_scaled j) * I)) = (↑(up_bias_scaled j) * I) ^ 0 * cbesselRed 0 (↑(up_bias_scaled j) * I) - (Complex.exp ↑(up_bias_scaled j) + Complex.exp (-↑(up_bias_scaled j))) / 2
  have first : up_bias_bessel j 0 = cbesselRed 0 (up_bias_scaled j * I) := by
    rw [up_bias_bessel]; push_cast
    --> ⊢ (Complex.exp ↑(up_bias_scaled j) - Complex.exp (-↑(up_bias_scaled j))) / 2 / ↑(up_bias_scaled j) = …
    exact div_eq_of_eq_mul ne (mul_right_cancel₀ Complex.I_ne_zero (by linear_combination -h₀))
  induction n using Nat.twoStepInduction with
  --> ⊢ ↑(up_bias_bessel j 0) = cbesselRed 0 (↑(up_bias_scaled j) * I)
  | zero => exact first
  | one =>
    --> ⊢ ↑(up_bias_bessel j 1) = cbesselRed 1 (↑(up_bias_scaled j) * I)
    rw [up_bias_bessel, ite_eq_right one_ne_zero]
    --> ⊢ ↑(((if 1 = 1 then (rexp (up_bias_scaled j) + rexp (-up_bias_scaled j)) / 2 else up_bias_bessel j (1 - 2)) - (2 * ↑1 - 1) * up_bias_bessel j (1 - 1)) / up_bias_scaled j ^ 2) = …
    push_cast [first, div_eq_iff (pow_ne_zero 2 ne)]
    --> ⊢ (Complex.exp ↑(up_bias_scaled j) + Complex.exp (-↑(up_bias_scaled j))) / 2 - (2 * 1 - 1) * cbesselRed 0 (↑(up_bias_scaled j) * I) = … * ↑(up_bias_scaled j) ^ 2
    linear_combination h₁ -
      cbesselRed 1 (up_bias_scaled j * I) * up_bias_scaled j ^ 2 * Complex.I_sq
  --> ih : ↑(up_bias_bessel j n) = cbesselRed n (↑(up_bias_scaled j) * I)
  --> ih' : ↑(up_bias_bessel j (n + 1)) = cbesselRed (n + 1) (↑(up_bias_scaled j) * I)
  --> ⊢ ↑(up_bias_bessel j (n + 2)) = cbesselRed (n + 2) (↑(up_bias_scaled j) * I)
  | more n ih ih' => rw [up_bias_bessel]; simp [ih, ih', cbesselRed_recurrence n, mul_pow]; /-> ⊢ ((2 * ↑n + 3) * cbesselRed (n + 1) (↑(up_bias_scaled j) * I) + ↑(up_bias_scaled j) ^ 2 * … - (2 * (↑n + 2) - 1) * cbesselRed (n + 1) (↑(up_bias_scaled j) * I)) / ↑(up_bias_scaled j) ^ 2 = cbesselRed (n + 2) (↑(up_bias_scaled j) * I) -/ field

namespace BiasGrid

variable (H : BiasGrid)
include H

/-- **The error of the grid.** It pairs each point with its mirror image. -/
theorem cubature {f : Space → ℂ} {g : ℝ → ℝ → ℝ} (tube : Tube up_bias_tube (K * gaussian a ·) f)
    (hf : Continuous f) (ha : 1 < a * (up_bias_step * up_bias_spheres) ^ 2) (ht : t < up_copies m)
    (e : ∀ r θ φ : ℝ, f (r • bearing θ φ) = g r θ * (azimuth m t φ * azimuth m t φ))
    (hg : ∀ r, HasExpType η N M (g r ·)) (hN : 0 ≤ N) :
    ‖(∫ x, f x) - (∑ b ∈ range up_bias_angles, ∑ i ∈ range up_bias_spheres, up_bias_volume b i *
        (g (up_bias_radius i) + g (-up_bias_radius i)) (up_half_angle up_bias_rule b) : ℝ)‖ ≤
      up_bias_grid_error K a M η N := by
  have real (x) : conj (f x) = f x := by rw [eq_of_bearing e]; /-> ⊢ (starRingEnd ℂ) (↑(g ‖x‖ (colatitude x)) * (↑(azimuth m t (longitude x)) * ↑(azimuth m t (longitude x)))) = ↑(g ‖x‖ (colatitude x)) * (↑(azimuth m t (longitude x)) * ↑(azimuth m t (longitude x))) -/ simp
  have sphere (r) := norm_mul_le_of_le
    (Complex.norm_of_nonneg (r := up_bias_step * r ^ 2 / 2) (by positivity [H.step])).le
    ((H.rules _ H.rule).norm_sphere_sub_le (F := fun ω => f (r • ω) + f (-r • ω)) (by fun_prop)
      (by simp [real, add_comm]) ht
      (by simp only [e, add_mul, implies_true]) ((hg r).add (hg (-r))) hN)
  --> sphere : ∀ (r : ℝ), ‖↑(up_bias_step * r ^ 2 / 2) * (∫ (ω : Space), f (r • ω) + f (-r • ω) ∂sphereMeasure - ↑(∑ b ∈ range (up_half_size up_bias_rule), 4 * π * up_half_weight up_bias_rule b * (↑(g r (up_half_angle up_bias_rule b)) + ↑(g (-r) (up_half_angle up_bias_rule b))).re))‖ ≤ up_bias_step * r ^ 2 / 2 * ((M + M) * up_half_error up_bias_rule η N)
  have both (r : ℝ) : ∫ ω, f (r • ω) + f (-r • ω) ∂sphereMeasure = 8 * π * ∫ n, f (r • n) ∂𝕊 := by
    rw [← (eq_inv_smul_iff₀ (by positivity)).1 (integral_dir _),
      integral_add integrable_dir integrable_dir, integral_dir_neg_smul, Complex.real_smul]
    --> ⊢ ↑(4 * π) * (∫ (a : Dir), f (r • ↑a) ∂𝕊 + ∫ (n : Dir), f (r • ↑n) ∂𝕊) = 8 * ↑π * ∫ (n : Dir), f (r • ↑n) ∂𝕊
    push_cast; /-> ⊢ 4 * ↑π * (∫ (a : Dir), f (r • ↑a) ∂𝕊 + ∫ (a : Dir), f (r • ↑a) ∂𝕊) = 8 * ↑π * ∫ (a : Dir), f (r • ↑a) ∂𝕊 -/ ring
  refine le_of_eq_of_le (congrArg _ ?_) (norm_add_le_of_le
    (norm_mul_le_of_le (Complex.norm_of_nonneg (by positivity)).le
      (norm_kernelOf_sub_le tube H.step ha norm_zero.le))
    ((norm_sum_le_of_le _ fun i _ => (sphere (up_bias_radius i)).trans_eq (by ring)).trans_eq
      (sum_mul ..).symm))
  rw [sum_comm, mul_sub, sub_add, mul_sum, ← sum_sub_distrib, Complex.ofReal_sum]
  refine congrArg₂ _ (by simp [kernelOf, hat, fourierWave]) (sum_congr rfl fun i _ => ?_)
  --> i : ℕ;  x✝ : i ∈ range up_bias_spheres  ⊢ (long)
  simp only [both, sphereWeight, show midNode up_bias_step = up_bias_radius from rfl,
    up_bias_volume, up_bias_angles, show ∀ x, fourierWave 0 x = 1 by simp [fourierWave], one_mul,
    mul_assoc, ← mul_sum, Complex.add_re, Complex.ofReal_re, Pi.add_apply]
  push_cast; field

theorem zernike_eq (n i : ℕ) : up_bias_zernike s n i = seaRadial (fermi s) n (up_bias_radius i) :=
  up_zernike_at_eq (midNode_pos H.step i)

/-- The real basis is orthonormal. -/
theorem areBlocks (hs : s < up_spins) :
    AreBlocks biasBlocks (up_bias_block ·.1) (realBasis s) := fun p hp q hq => by
  --> ⊢ ⟪(fun p => realBasis s p.fst p.snd) p, (fun p => realBasis s p.fst p.snd) q⟫ = if p = q then 1 else 0
  simp only [realBasis, inner_smul_left, inner_smul_right,
    AreOrthonormal.blocks (areOrthonormal H.most (.inr (fermi_pos hs))) p hp q hq]
  --> ⊢ (starRingEnd ℂ) (unitOf (q.fst.fst + up_level q.snd)) * ((starRingEnd ℂ) ((starRingEnd ℂ) (unitOf (p.fst.fst + up_level p.snd))) * if p = q then 1 else 0) = if p = q then 1 else 0
  split_ifs with h <;> simp [h, Complex.conj_mul']

section Orbital

variable (hi : i < up_bias_block k.1)
include hi

/-- A bound on an orbital at complex polar angles. -/
theorem hasExpType (s : ℕ) (hη : 0 < η) (r : ℝ) :
    HasExpType η up_bias_degrees √up_sea fun θ =>
      seaRadial (fermi s) (k.1 + up_level i) r * meridian k.1 (up_ell k.1 i) θ := by
  simpa [basisProfile, ← mul_assoc, Complex.conj_mul'] using
    (((isLabel_of_lt H.most hi).isProfile (kF := fermi s) one_pos hη).polar r).const_mul
      (le_refl ‖conj (unitOf (k.1 + up_level i))‖)

/-- The value of an orbital, in spherical coordinates. -/
theorem value (hk : k ∈ biasBlocks) (r θ φ : ℝ) :
    ⟪realBasis s k i, fermiVec (fermi s) (r • bearing θ φ)⟫ =
      (seaRadial (fermi s) (k.1 + up_level i) r * meridian k.1 (up_ell k.1 i) θ *
        azimuth k.1 k.2 φ : ℝ) := by
  have h := isLabel_of_lt H.most hi
  --> h : IsLabel up_bias_degrees k.fst i
  have ht := lt_two_of_copies (mem_range.1 (mem_sigma.1 hk).2)
  --> ht : k.snd < 2
  rw [← inner_conj_symm, realBasis, inner_smul_right, h.value ht,
    ((h.isProfile one_pos one_pos).revolve_spec ht).2]
  --> ⊢ (starRingEnd ℂ) ((starRingEnd ℂ) (unitOf (k.fst + up_level i)) * (basisProfile (fermi s) k.fst i r θ * ↑(azimuth k.fst k.snd φ))) = …
  simp [basisProfile, ← mul_assoc, Complex.conj_mul']

/-- A bound on an orbital at complex points. -/
theorem tube_value (hs : s < up_spins) (hk : k ∈ biasBlocks) :
    Tube up_bias_tube
      (fun _ => √(holeSize up_bias_tube)) (⟪realBasis s k i, fermiVec (fermi s) ·⟫) := by
  simp only [← complexVec_ofSpace]
  --> ⊢ Tube up_bias_tube (fun x => √(holeSize up_bias_tube)) fun x => ⟪realBasis s k i, complexVec (↑(fermi s)) (ofSpace x)⟫
  refine tube_of_entire H.tube (differentiable_inner_complexVec _) fun p hp => ?_
  --> p : ComplexPoint;  hp : ‖p.im‖ ≤ up_bias_tube
  --> ⊢ ‖⟪realBasis s k i, complexVec (↑(fermi s)) p⟫‖ ≤ √(holeSize up_bias_tube)
  grw [norm_inner_le_norm, ((H.areBlocks hs).block hk).norm_eq (mem_range.2 hi), one_mul]
  --> ⊢ ‖complexVec (↑(fermi s)) p‖ ≤ √(holeSize up_bias_tube)
  exact le_sqrt_of_sq_le (norm_complexVec_sq_le hp)

end Orbital

theorem first_mem : ⟨0, 0⟩ ∈ biasBlocks := by simp [slots, H.degrees, up_copies]

/-- The coordinates of the hole at a complex end continue those on the real axis. -/
theorem hole_eq {g : RigidMotion} {x ω : Space} (hg : ∀ r : ℝ, g (r • bearing 0 0) = x + r • ω)
    (h : 0 < up_bias_scaled j) (i : ℕ) (hi : i ∈ range (up_bias_block 0)) :
    ⟪transport g (realBasis (up_bias_sea j) ⟨0, 0⟩ i),
        complexVec (fermi (up_bias_sea j)) (ofSpace x + (up_bias_height j * I) • ofSpace ω)⟫ =
      ⟨up_bias_hole j 0 i, up_bias_hole j 1 i⟩ := by
  let kF := fermi (up_bias_sea j)
  refine (eq_of_ofReal
    (g := fun z => kF.root * (√(2 * (2 * up_level i + 3) / π) *
      ((kF * z) ^ up_level i * cbesselRed (up_level i + 1) (kF * z))) * meridian 0 (up_ell 0 i) 0)
    ((differentiable_inner_complexVec _).comp (f := (ofSpace x + · • ofSpace ω)) (by fun_prop))
    (by fun_prop) (fun r => ?_) (up_bias_height j * I)).trans ?_
  --> r : ℝ
  --> ⊢ ((fun x => ⟪…, complexVec (↑(fermi (up_bias_sea j))) x⟫) ∘ fun x_1 => ofSpace x + x_1 • ofSpace ω) ↑r = ↑kF.root * (↑√(2 * (2 * ↑(up_level i) + 3) / π) * ((↑↑kF * ↑r) ^ up_level i * cbesselRed (up_level i + 1) (↑↑kF * ↑r))) * ↑(meridian 0 (up_ell 0 i) 0)
  · rw [Function.comp,
      show ofSpace x + (r : ℂ) • ofSpace ω = ofSpace (x + r • ω) by ext; simp [ofSpace], ← hg,
      complexVec_ofSpace, ← transport_fermiVec, inner_transport,
      H.value (k := ⟨0, 0⟩) (mem_range.1 hi) H.first_mem]
    --> ⊢ ↑(seaRadial (fermi (up_bias_sea j)) (⟨0, 0⟩.fst + up_level i) r * meridian ⟨0, 0⟩.fst (up_ell ⟨0, 0⟩.fst i) 0 * azimuth ⟨0, 0⟩.fst ⟨0, 0⟩.snd 0) = …
    simp only [seaRadial, zernikeRadial_eq_pow, ← Complex.ofReal_mul, azimuth_zero_zero,
      mul_one, zero_add, ← ofReal_besselRed]
    --> ⊢ ↑((fermi (up_bias_sea j)).root * (√(2 * (2 * ↑(up_level i) + 3) / π) * ((↑(fermi (up_bias_sea j)) * r) ^ up_level i * besselRed (up_level i + 1) (↑(fermi (up_bias_sea j)) * r))) * meridian 0 (up_ell 0 i) 0) = ↑kF.root * (↑√(2 * (2 * ↑(up_level i) + 3) / π) * (↑(↑kF * r) ^ up_level i * ↑(besselRed (up_level i + 1) (↑kF * r)))) * ↑(meridian 0 (up_ell 0 i) 0)
    norm_cast
  --> ⊢ ↑kF.root * (↑√(2 * (2 * ↑(up_level i) + 3) / π) * ((↑↑kF * (↑(up_bias_height j) * I)) ^ up_level i * cbesselRed (up_level i + 1) (↑↑kF * (↑(up_bias_height j) * I)))) * ↑(meridian 0 (up_ell 0 i) 0) = …
  have turn := Complex.cos_add_sin_mul_I_pow (up_level i) (π / 2)
  --> turn : (Complex.cos (↑π / 2) + Complex.sin (↑π / 2) * I) ^ up_level i = Complex.cos (↑(up_level i) * (↑π / 2)) + Complex.sin (↑(up_level i) * (↑π / 2)) * I
  rw [Complex.cos_pi_div_two, Complex.sin_pi_div_two, zero_add, one_mul] at turn
  --> turn : I ^ up_level i = Complex.cos (↑(up_level i) * (↑π / 2)) + Complex.sin (↑(up_level i) * (↑π / 2)) * I
  rw [← mul_assoc (kF : ℂ), ← Complex.ofReal_mul, ← up_fermi_eq, ← up_bias_scaled, Fermi.root,
    ← up_filling_eq]
  --> ⊢ ↑√(up_filling (up_bias_sea j)) * (↑√(2 * (2 * ↑(up_level i) + 3) / π) * ((↑(up_bias_scaled j) * I) ^ up_level i * cbesselRed (up_level i + 1) (↑(up_bias_scaled j) * I))) * ↑(meridian 0 (up_ell 0 i) 0) = …
  simp only [up_bias_hole, up_meridian_at_eq (c := 1) (by simp), arccos_one, mul_pow, turn,
    Complex.mk_eq_add_mul_I, ← up_bias_bessel_eq h, one_ne_zero, ↓reduceIte]
  push_cast; ring

/-- By Bessel's inequality, any other orbital is less dense than what the basis misses. -/
theorem missed {y : Orbital} (hs : s < up_spins)
    (core : 1 < a * (up_bias_step * up_bias_spheres) ^ 2)
    (hy : ∀ p ∈ slots biasBlocks (up_bias_block ·.1), ⟪realBasis s p.1 p.2, y⟫ = 0) :
    IntegralLe
      (fun x => gaussian a x * ‖⟪fermiVec (fermi s) x, y⟫‖ ^ 2) (‖y‖ ^ 2 * up_bias_missed s a) := by
  have ha := pos_of_mul_pos_left (one_pos.trans core) (sq_nonneg _)
  --> ha : 0 < a
  have value (r θ φ p) (hp : p ∈ slots biasBlocks (up_bias_block ·.1)) :=
    H.value (s := s) (mem_range.1 (mem_sigma.1 hp).2) (mem_sigma.1 hp).1 r θ φ
  -- The missed density times the Gaussian is analytic in a tube, so the grid integrates it.
  --> value : ∀ (r θ φ : ℝ), ∀ p ∈ slots biasBlocks fun x => up_bias_block x.fst, ⟪realBasis s p.fst p.snd, fermiVec (↑(fermi s)) (r • bearing θ φ)⟫ = ↑(seaRadial (fermi s) (p.fst.fst + up_level p.snd) r * meridian p.fst.fst (up_ell p.fst.fst p.snd) θ * azimuth p.fst.fst p.fst.snd φ)
  have tube := (tube_gaussian H.tube ha.le).mul (tube_of_entire H.tube
    ((Differentiable.fun_sum fun p _ =>
      (differentiable_inner_complexVec (kF := fermi s) (realBasis s p.1 p.2)).fun_pow 2).const_sub
      (fermiKernel (fermi s) 0 : ℂ))
    (β := fun _ => up_sea + holeSize up_bias_tube) fun q hq => norm_sub_le_of_le
      ((Complex.norm_of_nonneg fermiKernel_zero_nonneg).trans_le (up_sea_eq ▸ fermiKernel_zero_le))
      ((norm_sum_le_of_le _ fun _ _ => (norm_pow ..).le).trans ((norm_complexVec_sq_le hq).trans'
        (sub_nonneg.1 ((sq_nonneg _).trans_eq ((H.areBlocks hs).norm_sub_sq _))))))
  --> tube : Tube up_bias_tube (fun x => rexp (a * up_bias_tube ^ 2) * gaussian a x * (up_sea + holeSize up_bias_tube)) fun x => ↑(gaussian a x) * (↑(fermiKernel (↑(fermi s)) 0) - ∑ c ∈ slots biasBlocks fun x => up_bias_block x.fst, ⟪realBasis s c.fst c.snd, complexVec (↑(fermi s)) (ofSpace x)⟫ ^ 2)
  simp only [complexVec_ofSpace, mul_right_comm (exp _) (gaussian _ _)] at tube
  --> tube : Tube up_bias_tube (fun x => rexp (a * up_bias_tube ^ 2) * (up_sea + holeSize up_bias_tube) * gaussian a x) fun x => ↑(gaussian a x) * (↑(fermiKernel (↑(fermi s)) 0) - ∑ x_1 ∈ …, ⟪realBasis s x_1.fst x_1.snd, fermiVec (↑(fermi s)) x⟫ ^ 2)
  have int := ((integrable_gaussian ha).const_mul _).mono' tube.1.aestronglyMeasurable
    (.of_forall tube.norm_le)
  --> int : Integrable (fun x => ↑(gaussian a x) * (↑(fermiKernel (↑(fermi s)) 0) - ∑ x_1 ∈ slots biasBlocks fun x => up_bias_block x.fst, ⟪realBasis s x_1.fst x_1.snd, fermiVec (↑(fermi s)) x⟫ ^ 2)) volume
  have key := (Complex.re_le_norm _).trans <| H.cubature (m := 0) (t := 0) (N := 0) (M := up_sea)
    (g := fun r _ => exp (-a * r ^ 2) * (fermiKernel (fermi s) 0 -
      ∑ n ∈ range up_bias_degrees, seaRadial (fermi s) n r ^ 2 * up_meridian_squares n))
    tube (by fun_prop) core (Nat.succ_pos _) (fun r θ φ => ?_) (fun r => .const one_pos ?_) le_rfl
  · refine (IntegralLe.const_mul ⟨_, int.re, fun _ => le_rfl, ?_⟩ (sq_nonneg ‖y‖)).of_le fun x => ?_
    --> ⊢ ∫ (t : Space), RCLike.re (↑(gaussian a t) * (↑(fermiKernel (↑(fermi s)) 0) - ∑ x ∈ slots biasBlocks fun x => up_bias_block x.fst, ⟪realBasis s x.fst x.snd, fermiVec (↑(fermi s)) t⟫ ^ 2)) ≤ up_bias_missed s a
    · simp only [Complex.sub_re, Complex.ofReal_re, Pi.add_apply, neg_sq, seaRadial_neg,
        mul_pow, pow_right_comm (-1 : ℝ) _ 2, one_pow, one_mul, ← two_mul, ← H.zernike_eq,
        ← up_filling_mul, sub_le_iff_le_add'] at key
      rw [← up_filling_mul] at int ⊢
      --> int : Integrable (fun x => ↑(gaussian a x) * (↑(up_filling s * up_sea) - …)) volume
      --> ⊢ ∫ (t : Space), RCLike.re (↑(gaussian a t) * (↑(up_filling s * up_sea) - …)) ≤ up_bias_missed s a
      exact (integral_re int).trans_le key
    -- The value of `y` at `x` sees only that part of the hole at `x` which the basis misses.
    --> x : Space
    --> ⊢ … ≤ ‖y‖ ^ 2 * RCLike.re (↑(gaussian a x) * (↑(fermiKernel (↑(fermi s)) 0) - ∑ x_1 ∈ slots biasBlocks fun x => up_bias_block x.fst, ⟪realBasis s x_1.fst x_1.snd, fermiVec (↑(fermi s)) x⟫ ^ 2))
    rw [RCLike.re_to_complex, Complex.re_ofReal_mul, mul_left_comm, norm_inner_symm]
    --> ⊢ gaussian a x * ‖⟪y, fermiVec (↑(fermi s)) x⟫‖ ^ 2 ≤ gaussian a x * (‖y‖ ^ 2 * ….re)
    refine mul_le_mul_of_nonneg_left ?_ (gaussian_pos ..).le
    --> ⊢ ‖⟪y, fermiVec (↑(fermi s)) x⟫‖ ^ 2 ≤ ‖y‖ ^ 2 * …
    have := pow_le_pow_left₀ (norm_nonneg _)
      (norm_inner_le_norm (𝕜 := ℂ) y (fermiVec (fermi s) x -
        blockProj biasBlocks (up_bias_block ·.1) (realBasis s) (fermiVec (fermi s) x))) 2
    --> this : ‖⟪y, fermiVec (↑(fermi s)) x - (blockProj biasBlocks (fun x => up_bias_block x.fst) (realBasis s)) (fermiVec (↑(fermi s)) x)⟫‖ ^ 2 ≤ (‖y‖ * ‖fermiVec (↑(fermi s)) x - (blockProj biasBlocks (fun x => up_bias_block x.fst) (realBasis s)) (fermiVec (↑(fermi s)) x)‖) ^ 2
    rw [blockProj, mul_pow, (H.areBlocks hs).norm_sub_sq, inner_sub_right, inner_dyads,
      sum_eq_zero fun p hp => by rw [inner_eq_zero_symm.1 (hy p hp), mul_zero], sub_zero] at this
    --> this : ‖⟪y, fermiVec (↑(fermi s)) x⟫‖ ^ 2 ≤ ‖y‖ ^ 2 * (‖fermiVec (↑(fermi s)) x‖ ^ 2 - ∑ i ∈ slots biasBlocks fun x => up_bias_block x.fst, ‖⟪realBasis s i.fst i.snd, fermiVec (↑(fermi s)) x⟫‖ ^ 2)
    rw [Complex.sub_re, Complex.re_sum, Complex.ofReal_re, ← norm_fermiVec_sq _ x]
    --> ⊢ ‖⟪y, fermiVec (↑(fermi s)) x⟫‖ ^ 2 ≤ ‖y‖ ^ 2 * (‖fermiVec (↑(fermi s)) x‖ ^ 2 - ∑ i ∈ …, (⟪realBasis s i.fst i.snd, fermiVec (↑(fermi s)) x⟫ ^ 2).re)
    refine this.trans ?_
    --> ⊢ ‖y‖ ^ 2 * (‖fermiVec (↑(fermi s)) x‖ ^ 2 - ∑ i ∈ …, ‖…‖ ^ 2) ≤ ‖y‖ ^ 2 * (‖fermiVec (↑(fermi s)) x‖ ^ 2 - ∑ i ∈ slots biasBlocks fun x => up_bias_block x.fst, (⟪realBasis s i.fst i.snd, fermiVec (↑(fermi s)) x⟫ ^ 2).re)
    gcongr with p
    --> p : (_ : (_ : ℕ) × ℕ) × ℕ;  a✝ : p ∈ slots biasBlocks fun x => up_bias_block x.fst
    --> ⊢ (⟪realBasis s p.fst p.snd, fermiVec (↑(fermi s)) x⟫ ^ 2).re ≤ ‖⟪realBasis s p.fst p.snd, fermiVec (↑(fermi s)) x⟫‖ ^ 2
    exact (Complex.re_le_norm _).trans_eq (norm_pow ..)
  -- By the addition theorem, the missed density depends only on the radius.
  --> r θ φ : ℝ
  --> ⊢ ↑(gaussian a (r • bearing θ φ)) * (↑(fermiKernel (↑(fermi s)) 0) - ∑ x ∈ slots biasBlocks fun x => up_bias_block x.fst, ⟪realBasis s x.fst x.snd, fermiVec (↑(fermi s)) (r • bearing θ φ)⟫ ^ 2) = ↑(rexp (-a * r ^ 2) * (fermiKernel (↑(fermi s)) 0 - ∑ n ∈ range up_bias_degrees, seaRadial (fermi s) n r ^ 2 * up_meridian_squares n)) * (↑(azimuth 0 0 φ) * ↑(azimuth 0 0 φ))
  · rw [sum_congr rfl fun p hp => congrArg (· ^ 2) (value r θ φ p hp),
      ← sum_basisProfile_sq H.most r θ]
    --> ⊢ ↑(gaussian a (r • bearing θ φ)) * (↑(fermiKernel (↑(fermi s)) 0) - ∑ p ∈ …, ↑(seaRadial (fermi s) (p.fst.fst + up_level p.snd) r * meridian p.fst.fst (up_ell p.fst.fst p.snd) θ * azimuth p.fst.fst p.fst.snd φ) ^ 2) = ↑(rexp (-a * r ^ 2) * (fermiKernel (↑(fermi s)) 0 - ∑ m ∈ range up_bias_degrees, ↑(up_copies m) * ∑ i ∈ range (up_labels (up_bias_degrees - m)), ‖basisProfile (fermi s) m i r θ‖ ^ 2)) * …
    simp only [azimuth_zero_zero, Complex.ofReal_one, mul_one]
    norm_cast
    --> ⊢ gaussian a (r • bearing θ φ) * (fermiKernel (↑(fermi s)) 0 - ∑ i ∈ …, (seaRadial (fermi s) (i.fst.fst + up_level i.snd) r * meridian i.fst.fst (up_ell i.fst.fst i.snd) θ * azimuth i.fst.fst i.fst.snd φ) ^ 2) = rexp (-a * r ^ 2) * …
    simp [gaussian, norm_smul, slots, sum_sigma, ← sum_azimuth_sq _ φ, sum_mul_sum, basisProfile,
      mul_pow, up_bias_block, mul_comm (azimuth .. ^ 2)]
  -- It is at most the density of the larger sea.
  --> r : ℝ
  --> ⊢ ‖↑(rexp (-a * r ^ 2) * (fermiKernel (↑(fermi s)) 0 - ∑ n ∈ range up_bias_degrees, seaRadial (fermi s) n r ^ 2 * up_meridian_squares n))‖ ≤ up_sea
  · grw [Complex.ofReal_mul, norm_mul, ← sum_basisProfile_sq H.most r 0,
      (isProfile_missing H.most (.inr (fermi_pos hs)) one_pos one_pos).norm_le,
      Complex.norm_of_nonneg (exp_nonneg _)]
    --> ⊢ rexp (-a * r ^ 2) * up_sea ≤ up_sea
    exact mul_le_of_le_one_left up_sea_pos.le (by simp; /-> ⊢ 0 ≤ a * r ^ 2 -/ positivity)

end BiasGrid

end Jellium.Growth

end Jellium.Upper.TwoSided.Bias.Basis

section Jellium.Upper.TwoSided.Bias.Costs

/-!
# The costs of a complex end

Fermions follow a biased weight far less than independent particles would. To see by how much, we
calculate its matrix. It extends to a thin tube, but to a wide strip in the polar angle, since a
complex turn only stretches the imaginary part of the end by a `cosh`.

The result is `BiasChecks.isBias`.
-/

open MeasureTheory Real Finset Numerics Jellium.Kick Jellium.Math Jellium.TwoSided.Sea
  Jellium.Dipoles Jellium.TwoSided
open Complex (I)
open scoped Shortcuts ComplexInnerProductSpace ComplexConjugate

namespace Jellium.Growth

/-- The assertions of `Biases.py`. -/
structure BiasChecks : Prop extends BiasGrid where
  widths : SeriesChecks
  squares : SquareChecks
  /-- Unless its width is 0, each side of a strip has a problem for each pair of spins. -/
  sides : ∀ i < up_strips, ∀ k < 2, ∀ s < up_spin_pairs,
    letI j := up_strip_bias i k s
    up_strip_rows i k = 0 ∨ j < up_biases ∧ up_bias_spins j = s ∧
      up_bias_rows j = up_strip_rows i k ∧ up_bias_total j = up_strip_total i
  /-- The cells of the series cover all the complex points that the cubature needs, and its spheres
  reach far enough. -/
  fits : ∀ j < up_biases, up_bias_spins j < up_spin_pairs ∧ 0 < up_bias_height j ∧
    0 < up_bias_eta j ∧ (∀ n < 2, up_bias_row j n < up_cell_rows (up_bias_series j)) ∧
    up_bias_height j ≤ up_bias_top j 0 ∧ up_bias_tube + up_bias_height j ≤ up_bias_top j 1 ∧
    up_bias_height j * ((exp (up_bias_eta j) + exp (-up_bias_eta j)) / 2) ≤ up_bias_top j 1 ∧
    1 < up_bias_rate j * (up_bias_step * up_bias_spheres) ^ 2
  /-- In each column of cells, and beyond them, the square of the bias is below a constant plus a
  Gaussian. -/
  cover : ∀ j < up_biases,
    letI s := up_bias_series j
    0 ≤ up_bias_cover j 1 ∧ 1 < up_bias_core j * (up_bias_step * up_bias_spheres) ^ 2 ∧
    up_bias_square j (up_outer_size 0 s) ≤ up_bias_cover j 0 ∧
    ∀ i < up_cell_columns s, up_bias_square j (up_cell_bound (up_bias_row j 0) i s 1) ≤
      up_bias_cover j 0 + up_bias_cover j 1 *
        exp (-up_bias_core j * (up_cell_edge s (i + 1) ^ 2 + up_bias_height j ^ 2))
  /-- The three costs in the data are large enough. For the inverse, positive semidefinite matrices
  show this. -/
  costs : ∀ j < up_biases,
    up_bias_det j ≤ up_bias_cost j 0 ∧ 0 < 1 - up_bias_leak j - up_bias_least j ∧
    (∀ m < up_bias_degrees, psd (up_bias_block m) fun i k =>
      up_bias_matrix j m i k - if i = k then up_bias_shift j + up_bias_least j else 0) ∧
    (up_bias_cost j 1 ≤ up_bias_cost j 2 ∨
      (∀ p < 2, 0 < up_bias_inverse j p ∧
        psd (up_bias_block 0) fun i k =>
          up_bias_matrix j 0 i k - (if i = k then up_bias_shift j else 0) -
            up_bias_hole j p i * up_bias_hole j p k / up_bias_inverse j p) ∧
      up_bias_own j ≤ exp (up_bias_cost j 2) * up_bias_free j)

/-- The bias of problem `j`, if the imaginary part of the end has the direction `ω`. -/
noncomputable abbrev biasAlong (j : ℕ) (ω : Space) : Space → ℝ :=
  bias (seriesExt (up_bias_series j)) (up_bias_power j) ((up_bias_height j * I) • ofSpace ω)

/-- The logarithm of the weight, continued in the electron's place `q` and in the end `p`. -/
noncomputable def logWeight (j : ℕ) (q p : ComplexPoint) : ℂ :=
  (up_bias_power j / 2 : ℝ) *
    ((seriesExt (up_bias_series j) (q + p) - seriesExt (up_bias_series j) (q - p)) * I)

variable {j : ℕ} {ω ω' : Space}

theorem up_bias_power_nonneg (j : ℕ) : 0 ≤ up_bias_power j := by unfold up_bias_power; /-> ⊢ 0 ≤ 2 / (↑(up_bias_rows j) / ↑(up_bias_total j)) -/ positivity

/-- A real recurrence gives the weight `exp (c * Im J)`, at the complex distance from the end to a
point with the radius `r` and the polar cosine `t`. -/
theorem up_bias_at_eq (j : ℕ) (r t : ℝ) :
    up_bias_at j r t =
      exp (up_bias_power j * ((series (up_bias_series j)).ofSq
        ⟨r ^ 2 - up_bias_height j ^ 2, -2 * up_bias_height j * (r * t)⟩).im) := by
  have key (s) (z : ℂ) := up_derived_from_eq (t := z / (up_series_width s ^ 2 : ℝ)) (z := -I)
    (a := 0) (up_series_size s) 0 s 0 rfl (by rw [laguerreFun, laguerreFun]; push_cast; /-> s : ℕ;  z : ℂ  ⊢ ((2 * 0 + 3 / 2 - z / ↑(up_series_width s) ^ 2) * (-I * Complex.exp (-(z / ↑(up_series_width s) ^ 2) / 2)) - (0 + 1 / 2) * 0) / (0 + 1) = -I * ((3 / 2 - z / ↑(up_series_width s) ^ 2) * Complex.exp (-(z / ↑(up_series_width s) ^ 2) / 2)) -/ ring)
  --> key : ∀ (s : ℕ) (z : ℂ), up_derived_from (up_series_size s) 0 s 0 (z / ↑(up_series_width s ^ 2)).re (z / ↑(up_series_width s ^ 2)).im (Complex.re 0) (Complex.im 0) (-I * laguerreFun 0 (z / ↑(up_series_width s ^ 2))).re (-I * laguerreFun 0 (z / ↑(up_series_width s ^ 2))).im = (-I * ∑ i ∈ range (up_series_size s), ↑(up_derived 0 s (0 + i)) * laguerreFun (0 + i) (z / ↑(up_series_width s ^ 2))).re
  simp only [neg_mul, Complex.neg_re, Complex.neg_im, Complex.I_mul_re, Complex.I_mul_im, neg_neg,
    zero_add, laguerreFun, Complex.exp_re, Complex.exp_im, Complex.div_ofNat_re,
    Complex.div_ofNat_im, Complex.div_ofReal_re, Complex.div_ofReal_im] at key
  rw [← derived_zero]
  --> ⊢ up_bias_at j r t = rexp (up_bias_power j * ((derived 0 (up_bias_series j)).ofSq …).im)
  simp only [Radial.ofSq, derived, ← Complex.ofReal_pow, ← key]
  rfl

/-- Inversion turns the weight into its reciprocal. -/
theorem up_bias_at_neg (j : ℕ) (r t : ℝ) : up_bias_at j (-r) t = 1 / up_bias_at j r t := by
  rw [up_bias_at_eq, up_bias_at_eq, one_div, ← exp_neg, ← mul_neg, ← Complex.conj_im,
    Radial.conj_ofSq]
  --> ⊢ rexp (up_bias_power j * ((series (up_bias_series j)).ofSq { re := (-r) ^ 2 - up_bias_height j ^ 2, im := -2 * up_bias_height j * (-r * t) }).im) = rexp (up_bias_power j * ((series (up_bias_series j)).ofSq ((starRingEnd ℂ) { re := r ^ 2 - up_bias_height j ^ 2, im := -2 * up_bias_height j * (r * t) })).im)
  congr 4
  --> ⊢ … = (starRingEnd ℂ) …
  simp [Complex.ext_iff]

theorem biasAlong_smul (h : ‖ω‖ = 1) (h' : ‖ω'‖ = 1) (r : ℝ) :
    biasAlong j ω (r • ω') = up_bias_at j r (inner ℝ ω' ω) - 1 := by
  simp [bias, up_bias_at_eq, Radial.extend, ComplexPoint.dot_self, norm_smul, h, h',
    inner_smul_left, inner_smul_right, mul_assoc]

theorem inner_bearing_zero (θ φ : ℝ) : inner ℝ (bearing θ φ) (bearing 0 0) = cos θ := by
  simp [bearing, inner, Fin.sum_univ_three]

namespace BiasChecks

variable (H : BiasChecks)
include H

theorem cells (j : ℕ) : HasCells (up_bias_series j) :=
  have hs : up_bias_series j < 4 := by rw [up_bias_series]; /-> ⊢ up_bias_spins j % 2 < 4 -/ omega
  ⟨H.widths.2 _ (hs.trans_le H.widths.1), (H.squares _ hs).1, (H.squares _ hs).2⟩

/-- At real points, `logWeight` gives the bias. -/
theorem exp_logWeight (x ω : Space) :
    Complex.exp (logWeight j (ofSpace x) ((up_bias_height j * I) • ofSpace ω)) - 1 =
      biasAlong j ω x := by
  rw [logWeight, show ofSpace x + _ = star (ofSpace x - (up_bias_height j * I) • ofSpace ω) by
      simp [star_ofSpace],
    seriesExt, ((Radial.continues (H.cells j).width).reflect _).2]
  --> ⊢ Complex.exp (↑(up_bias_power j / 2) * (((starRingEnd ℂ) ((series (up_bias_series j)).extend (ofSpace x - (↑(up_bias_height j) * I) • ofSpace ω)) - (series (up_bias_series j)).extend (ofSpace x - (↑(up_bias_height j) * I) • ofSpace ω)) * I)) - 1 = ↑(biasAlong j ω x)
  push_cast [bias]
  --> ⊢ Complex.exp (↑(up_bias_power j) / 2 * …) - 1 = Complex.exp (↑(up_bias_power j) * ↑(seriesExt (up_bias_series j) (ofSpace x - (↑(up_bias_height j) * I) • ofSpace ω)).im) - 1
  congr 2
  --> ⊢ ↑(up_bias_power j) / 2 * … = ↑(up_bias_power j) * …
  apply Complex.ext <;> simp; /-> ⊢ up_bias_power j / 2 * (….im + ((series (up_bias_series j)).extend …).im) = up_bias_power j * … -/ ring

variable (hj : j < up_biases)
include hj

theorem sea_lt : up_bias_sea j < up_spins := (spins_lt (H.fits j hj).1).2

/-- The continued weight is bounded as long as the cells cover the imaginary parts of the electron
and the end together. If the end is purely imaginary, the weight also tends to 1 like a Gaussian. -/
theorem norm_exp_logWeight_le {q p : ComplexPoint} (h : ‖q.im‖ + ‖p.im‖ ≤ up_bias_top j 1) :
    ‖Complex.exp (logWeight j q p) - 1‖ ≤ up_bias_peak j + 1 ∧
    (p.re = 0 →
      ‖Complex.exp (logWeight j q p) - 1‖ ≤ up_bias_size j * gaussian (up_bias_rate j) q.re) := by
  obtain ⟨C, hc⟩ := And.intro (H.cells j) (up_bias_power_nonneg j)
  --> C : HasCells (up_bias_series j);  hc : 0 ≤ up_bias_power j
  have plus : ‖(q + p).im‖ ≤ _ := (norm_add_le q.im p.im).trans h
  --> plus : ‖(q + p).im‖ ≤ up_bias_top j 1
  have minus : ‖(q - p).im‖ ≤ _ := (norm_sub_le q.im p.im).trans h
  --> minus : ‖(q - p).im‖ ≤ up_bias_top j 1
  have im {p : ComplexPoint} (h) : |(seriesExt _ p).im| ≤ _ :=
    C.abs_im_le ((H.fits j hj).2.2.2.1 1 one_lt_two) p.isSquareOf ((abs_norm _).trans_le h)
  --> im : ∀ {p : ComplexPoint}, ‖p.im‖ ≤ (↑(up_bias_row j 1) + 1) * up_cell_step (up_bias_series j) → |(seriesExt (up_bias_series j) p).im| ≤ up_imaginary (up_bias_series j) (up_bias_row j 1)
  have re : (logWeight j q p).re ≤
      up_bias_power j * up_imaginary (up_bias_series j) (up_bias_row j 1) := by
    rw [logWeight, Complex.re_ofReal_mul, Complex.mul_I_re, Complex.sub_im]
    --> ⊢ up_bias_power j / 2 * -((seriesExt (up_bias_series j) (q + p)).im - (seriesExt (up_bias_series j) (q - p)).im) ≤ …
    linear_combination up_bias_power j / 2 * ((abs_le.1 (im plus)).1 + (abs_le.1 (im minus)).2)
  refine ⟨norm_sub_le_of_le (norm_cexp_le re) norm_one.le, fun e => ?_⟩
  --> e : p.re = 0  ⊢ ‖Complex.exp (logWeight j q p) - 1‖ ≤ up_bias_size j * gaussian (up_bias_rate j) q.re
  have := norm_cexp_sub_le (b := 0) re (mul_nonneg hc ((abs_nonneg _).trans (im plus)))
  --> this : ‖Complex.exp (logWeight j q p) - Complex.exp 0‖ ≤ rexp (up_bias_power j * up_imaginary (up_bias_series j) (up_bias_row j 1)) * ‖logWeight j q p - 0‖
  rw [Complex.exp_zero, sub_zero, ← up_bias_peak] at this
  --> this : ‖Complex.exp (logWeight j q p) - 1‖ ≤ up_bias_peak j * ‖logWeight j q p‖
  obtain ⟨l₀, h₀⟩ := And.intro C.slope.1 ((series (up_bias_series j)).zero_le_height C.slope)
  --> l₀ : 0 < up_cell_slope (up_bias_series j)
  --> h₀ : 0 ≤ (series (up_bias_series j)).height (up_cell_slope (up_bias_series j))
  have p₀ : 0 < up_bias_peak j := exp_pos _
  grw [this, logWeight, norm_mul, norm_mul, norm_sub_le, seriesExt, Radial.norm_extend_le _ C.slope,
    Radial.norm_extend_le _ C.slope, plus, minus, Complex.norm_of_nonneg (by positivity)]
  simp only [ComplexPoint.re_add, ComplexPoint.re_sub, e, add_zero, sub_zero, up_bias_size,
    gaussian, up_bias_rate, up_series_height_eq, Complex.norm_I, mul_assoc, ← exp_add, series]
  exact le_of_eq (by ring_nf)

/-- The bias extends to a tube, where it is below a Gaussian. -/
theorem tube_bias :
    Tube up_bias_tube (up_bias_size j * gaussian (up_bias_rate j) ·)
      (biasAlong j (bearing 0 0) ·) := by
  obtain ⟨-, pos, -, -, -, top, -⟩ := H.fits j hj
  --> pos : 0 < up_bias_height j;  top : up_bias_tube + up_bias_height j ≤ up_bias_top j 1
  simp only [← H.exp_logWeight]
  --> ⊢ Tube up_bias_tube … fun x => Complex.exp (logWeight j (ofSpace x) ((↑(up_bias_height j) * I) • ofSpace (bearing 0 0))) - 1
  refine tube_of_entire (G := fun q => (logWeight j q (_ • ofSpace (bearing 0 0))).exp - 1) H.tube
    (by unfold logWeight; fun_prop) fun q hq => (H.norm_exp_logWeight_le hj ?_).2 (by simp)
  --> q : ComplexPoint;  hq : ‖q.im‖ ≤ up_bias_tube
  --> ⊢ ‖q.im‖ + ‖((↑(up_bias_height j) * I) • ofSpace (bearing 0 0)).im‖ ≤ up_bias_top j 1
  exact top.trans' (by simpa [norm_smul, abs_of_pos pos])

/-- On each sphere the weight stays bounded at complex polar angles, so the rule for that angle
converges exponentially. -/
theorem hasExpType_bias (r : ℝ) :
    HasExpType (up_bias_eta j) 0 (up_bias_peak j + 1)
      fun θ => (up_bias_at j r (cos θ) - 1 : ℝ) := by
  obtain ⟨-, pos, eta, -, -, -, top, -⟩ := H.fits j hj
  --> pos : 0 < up_bias_height j;  eta : 0 < up_bias_eta j
  --> top : up_bias_height j * ((rexp (up_bias_eta j) + rexp (-up_bias_eta j)) / 2) ≤ up_bias_top j 1
  refine Strip.of_entire
    (g := fun θ => Complex.exp (logWeight j (ofSpace (r • bearing 0 0))
      ((up_bias_height j * I) • ![θ.sin, 0, θ.cos])) - 1) eta
    (by unfold logWeight Matrix.vecCons; fun_prop) (fun θ => ?_)
    fun θ hθ => (H.norm_exp_logWeight_le hj (top.trans' ?_)).1.trans (by simp)
  --> θ : ℝ
  --> ⊢ Complex.exp (logWeight j (ofSpace (r • bearing 0 0)) ((↑(up_bias_height j) * I) • ![Complex.sin ↑θ, 0, Complex.cos ↑θ])) - 1 = ↑(up_bias_at j r (cos θ) - 1)
  · rw [← inner_bearing_zero θ 0, real_inner_comm, ← biasAlong_smul (by simp) (by simp),
      ← H.exp_logWeight]
    --> ⊢ … = Complex.exp (logWeight j (ofSpace (r • bearing 0 0)) ((↑(up_bias_height j) * I) • ofSpace (bearing θ 0))) - 1
    congr with i
    --> i : Fin (Nat.succ 0).succ.succ  ⊢ ![Complex.sin ↑θ, 0, Complex.cos ↑θ] i = ofSpace (bearing θ 0) i
    fin_cases i <;> simp [ofSpace, bearing]
  --> θ : ℂ;  hθ : |θ.im| < up_bias_eta j
  --> ⊢ ‖(ofSpace (r • bearing 0 0)).im‖ + ‖ComplexPoint.im ((↑(up_bias_height j) * I) • ![Complex.sin θ, 0, Complex.cos θ])‖ ≤ up_bias_height j * ((rexp (up_bias_eta j) + rexp (-up_bias_eta j)) / 2)
  · rw [show ComplexPoint.im (_ • _) = (up_bias_height j * cosh θ.im) • bearing θ.re 0 by
      ext i
      --> i : Fin 3  ⊢ ….ofLp i = ((up_bias_height j * cosh θ.im) • bearing θ.re 0).ofLp i
      fin_cases i <;> simp [ComplexPoint.im, bearing, ← Complex.cos_sub_pi_div_two, cos_re_im,
        cos_sub_pi_div_two] <;> ring]
    --> ⊢ ‖(ofSpace (r • bearing 0 0)).im‖ + ‖(up_bias_height j * cosh θ.im) • bearing θ.re 0‖ ≤ …
    simp [← cosh_eq, norm_smul, abs_of_pos, pos, eta, cosh_pos, hθ.le]

/-- The integral of the bias with a product of two orbitals, whose parity is that of `n`. -/
theorem integral_bias {F : Space → ℂ} {Z Θ : ℝ → ℝ} {m t : ℕ} (n : ℕ) (ht : t < up_copies m)
    (tube : Tube up_bias_tube (fun _ => holeSize up_bias_tube) F) (hF : Continuous F)
    (hg : ∀ r, HasExpType (up_bias_eta j) (2 * up_bias_degrees) up_sea (Z r * Θ ·))
    (e : ∀ r θ φ : ℝ, F (r • bearing θ φ) = Z r * Θ θ * (azimuth m t φ * azimuth m t φ))
    (mirror : ∀ r, Z (-r) = (-1) ^ n * Z r) :
    ‖(∫ x, biasAlong j (bearing 0 0) x * F x) - (∑ b ∈ range up_bias_angles,
      (∑ i ∈ range up_bias_spheres, up_bias_part j (n % 2) b i * Z (up_bias_radius i)) *
        Θ (up_half_angle up_bias_rule b) : ℝ)‖ ≤ up_bias_error j := by
  have smooth := (series (up_bias_series j)).differentiable_extend.continuous
  --> smooth : Continuous (series (up_bias_series j)).extend
  refine le_of_eq_of_le ?_ (H.cubature (g := fun r θ => (up_bias_at j r (cos θ) - 1) * (Z r * Θ θ))
    (((H.tube_bias hj).mul tube).mono fun _ => (mul_right_comm ..).le)
    (by simp only [bias]; fun_prop) (H.fits j hj).2.2.2.2.2.2.2 ht
    (by simp [e, biasAlong_smul, inner_bearing_zero, mul_assoc])
    (fun r => by simpa using (H.hasExpType_bias hj r).mul (hg r)) (by positivity))
  --> ⊢ … = ‖(∫ (x : Space), ↑(biasAlong j (bearing 0 0) x) * F x) - ↑(∑ b ∈ range up_bias_angles, ∑ i ∈ range up_bias_spheres, up_bias_volume b i * ((fun θ => (up_bias_at j (up_bias_radius i) (cos θ) - 1) * (Z (up_bias_radius i) * Θ θ)) + fun θ => (up_bias_at j (-up_bias_radius i) (cos θ) - 1) * (Z (-up_bias_radius i) * Θ θ)) (up_half_angle up_bias_rule b))‖
  simp only [sum_mul]
  --> ⊢ ‖… - ↑(∑ x ∈ range up_bias_angles, ∑ i ∈ range up_bias_spheres, up_bias_part j (n % 2) x i * Z (up_bias_radius i) * Θ (up_half_angle up_bias_rule x))‖ = …
  congr! 5 with b hb i
  --> b : ℕ;  hb : b ∈ range up_bias_angles;  i : ℕ;  a✝ : i ∈ range up_bias_spheres
  --> ⊢ up_bias_part j (n % 2) b i * Z (up_bias_radius i) * Θ (up_half_angle up_bias_rule b) = …
  simp only [up_bias_part, up_bias_value, Pi.add_apply, up_bias_at_neg, mirror,
    (H.rules _ H.rule).cos_angle (mem_range.1 hb), ← neg_one_pow_eq_pow_mod_two]
  ring

/-- The bias is small, except under the Gaussian. -/
theorem sq_le (x : Space) :
    biasAlong j (bearing 0 0) x ^ 2 ≤
      up_bias_cover j 0 + up_bias_cover j 1 * gaussian (up_bias_core j) x := by
  obtain ⟨-, pos, -, rows, top, -⟩ := H.fits j hj
  --> pos : 0 < up_bias_height j;  rows : ∀ n < 2, up_bias_row j n < up_cell_rows (up_bias_series j)
  --> top : up_bias_height j ≤ up_bias_top j 0
  obtain ⟨h₀, core, outer, inner⟩ := H.cover j hj
  --> h₀ : 0 ≤ up_bias_cover j 1;  core : 1 < up_bias_core j * (up_bias_step * ↑up_bias_spheres) ^ 2
  --> outer : up_bias_square j (up_outer_size 0 (up_bias_series j)) ≤ up_bias_cover j 0
  --> inner : ∀ i < up_cell_columns (up_bias_series j), up_bias_square j (up_cell_bound (up_bias_row j 0) i (up_bias_series j) 1) ≤ up_bias_cover j 0 + up_bias_cover j 1 * rexp (-up_bias_core j * (up_cell_edge (up_bias_series j) (i + 1) ^ 2 + up_bias_height j ^ 2))
  obtain ⟨s, m, h, -⟩ := exists_coords (ω := -bearing 0 0) (by simp) (up_bias_height j) x 0
  --> s m : ℝ;  h : HasCoords (-bearing 0 0) (up_bias_height j) x s m
  have root := HasCoords.hasRoot (p := ofSpace x - (up_bias_height j * I) • ofSpace (bearing 0 0))
    (ω := -bearing 0 0) (by simpa using h) pos.le (by simp) (by simp)
  --> root : HasRoot ((ofSpace x - (↑(up_bias_height j) * I) • ofSpace (bearing 0 0)).dot (ofSpace x - (↑(up_bias_height j) * I) • ofSpace (bearing 0 0))) s (up_bias_height j * m)
  replace top := (mul_le_of_le_one_right pos.le h.mem.2).trans top
  --> top : up_bias_height j * m ≤ up_bias_top j 0
  have mono {a b c : ℝ} (hc : 0 ≤ c) (h : |a| ≤ b) :
      (exp (c * a) - 1) ^ 2 ≤ (exp (c * b) - 1) ^ 2 :=
    sq_le_sq'
      (by linear_combination add_one_le_exp (c * a) + add_one_le_exp (c * b) + c * (abs_le.1 h).1)
      (by grw [le_of_abs_le h])
  obtain ⟨i, hi, hs⟩ | hs := exists_column h.nonneg (up_bias_series j)
  --> i : ℕ;  hi : i < up_cell_columns (up_bias_series j);  hs : s ∈ column (up_bias_series j) i
  · have := pos_of_mul_pos_left (one_pos.trans core) (sq_nonneg _)
    --> this : 0 < up_bias_core j
    refine (mono (up_bias_power_nonneg j)
      ((H.cells j).in_column hi (rows 0 two_pos) root hs top).2).trans ((inner i hi).trans ?_)
    --> ⊢ up_bias_cover j 0 + up_bias_cover j 1 * rexp (-up_bias_core j * (up_cell_edge (up_bias_series j) (i + 1) ^ 2 + up_bias_height j ^ 2)) ≤ …
    simp only [gaussian, neg_mul]
    --> ⊢ up_bias_cover j 0 + up_bias_cover j 1 * rexp (-(up_bias_core j * …)) ≤ up_bias_cover j 0 + up_bias_cover j 1 * rexp (-(up_bias_core j * ‖x‖ ^ 2))
    gcongr
    --> ⊢ ‖x‖ ^ 2 ≤ up_cell_edge (up_bias_series j) (i + 1) ^ 2 + up_bias_height j ^ 2
    linarith [h.norm_sq, sq_nonneg (up_bias_height j * m), pow_le_pow_left₀ h.nonneg hs.2 2]
  --> hs : up_cell_edge (up_bias_series j) (up_cell_columns (up_bias_series j)) ≤ s
  · exact le_add_of_le_of_nonneg
      ((mono (up_bias_power_nonneg j) ((Complex.abs_im_le_norm _).trans
        ((H.cells j).norm_le_outer (rows 0 two_pos) root hs top))).trans outer)
      (mul_nonneg h₀ (gaussian_pos ..).le)

local notation "𝕜" => fermi (up_bias_sea j)

section Moved

variable {g : RigidMotion} {G : Space → ℝ} (hG : Integrable fun x => (G x : ℂ))
  (e : ∀ x, G (g x) = biasAlong j (bearing 0 0) x)
include hG e

/-- In the basis around the end, the weight has the calculated matrix, up to the error of the grid.
Its axial symmetry makes this matrix block diagonal. -/
theorem hasBlocks :
    HasBlocks (1 + compress 𝕜 (G ·)) biasBlocks (up_bias_block ·.1)
      (fun k i => transport g (realBasis (up_bias_sea j) k i)) (up_bias_matrix j ·.1)
      (up_bias_error j) := by
  have hs := H.sea_lt hj
  --> hs : up_bias_sea j < up_spins
  refine ⟨fun p hp q hq => (inner_transport ..).trans (H.areBlocks hs p hp q hq),
    fun k hk l hl i hi n hn => ?_⟩
  --> k : (_ : ℕ) × ℕ;  hk : k ∈ biasBlocks;  l : (_ : ℕ) × ℕ;  hl : l ∈ biasBlocks;  i : ℕ
  --> hi : i < up_bias_block k.fst;  n : ℕ;  hn : n < up_bias_block l.fst
  --> ⊢ ‖⟪…, (1 + compress ↑𝕜 fun x => ↑(G x)) ((transport g) (realBasis (up_bias_sea j) l n))⟫ - ↑(if k = l then up_bias_matrix j k.fst i n else 0)‖ ≤ up_bias_error j
  have copies {k} (hk : k ∈ biasBlocks) := mem_range.1 (mem_sigma.1 hk).2
  -- The weight and the orbitals are analytic, so the grid integrates their product.
  --> copies : ∀ {k : (_ : ℕ) × ℕ}, k ∈ biasBlocks → k.snd < up_copies k.fst
  have key {n} (hn) := H.integral_bias hj (k.1 + up_level i + (k.1 + up_level n)) (copies hk)
    (Z := seaRadial 𝕜 (k.1 + up_level i) * seaRadial 𝕜 (k.1 + up_level n))
    (Θ := meridian k.1 (up_ell k.1 i) * meridian k.1 (up_ell k.1 n))
    (((H.tube_value (i := n) hn hs hk).conjugate.mul (H.tube_value hi hs hk)).mono fun _ =>
      (mul_self_sqrt (ν_pos.le.trans (ν_le_holeSize H.tube.le))).le)
    (by fun_prop) (fun r => (((H.hasExpType hi (up_bias_sea j) (H.fits j hj).2.2.1 r).mul
      (H.hasExpType hn (up_bias_sea j) (H.fits j hj).2.2.1 r)).mono
      (two_mul _).ge (mul_self_sqrt up_sea_pos.le).le).congr fun _ => by simp; /-> hn✝ : n✝ < up_bias_block l.fst;  hn : n < up_bias_block k.fst;  r x✝ : ℝ  ⊢ ↑(seaRadial 𝕜 (k.fst + up_level i) r) * ↑(meridian k.fst (up_ell k.fst i) x✝) * (↑(seaRadial 𝕜 (k.fst + up_level n) r) * ↑(meridian k.fst (up_ell k.fst n) x✝)) = ↑(seaRadial 𝕜 (k.fst + up_level i) r) * ↑(seaRadial 𝕜 (k.fst + up_level n) r) * (↑(meridian k.fst (up_ell k.fst i) x✝) * ↑(meridian k.fst (up_ell k.fst n) x✝)) -/ ring)
    (fun _ _ _ => by rw [H.value hi hk, H.value hn hk]; simp; ring) fun _ => by
      --> hn✝ : n✝ < up_bias_block l.fst;  hn : n < up_bias_block k.fst;  x✝ : ℝ
      --> ⊢ (seaRadial 𝕜 (k.fst + up_level i) * seaRadial 𝕜 (k.fst + up_level n)) (-x✝) = (-1) ^ (k.fst + up_level i + (k.fst + up_level n)) * (seaRadial 𝕜 (k.fst + up_level i) * seaRadial 𝕜 (k.fst + up_level n)) x✝
      simp only [Pi.mul_apply, seaRadial_neg]; /-> ⊢ (-1) ^ (k.fst + up_level i) * seaRadial 𝕜 (k.fst + up_level i) x✝ * ((-1) ^ (k.fst + up_level n) * seaRadial 𝕜 (k.fst + up_level n) x✝) = … * (seaRadial 𝕜 (k.fst + up_level i) x✝ * seaRadial 𝕜 (k.fst + up_level n) x✝) -/ ring
  -- Move the end back to the polar axis.
  rw [add_apply, inner_add_right, one_apply_eq_self, inner_transport,
    H.areBlocks hs
      ⟨k, i⟩ (mem_sigma.2 ⟨hk, mem_range.2 hi⟩) ⟨l, n⟩ (mem_sigma.2 ⟨hl, mem_range.2 hn⟩),
    (isFrame_fermiVec 𝕜).inner_mixture hG, ← integral_motion g]
  --> ⊢ ‖((if ⟨k, i⟩ = ⟨l, n⟩ then 1 else 0) + ∫ (x : Space), ↑(G (g x)) * (⟪fermiVec (↑𝕜) (g x), (transport g) (realBasis (up_bias_sea j) l n)⟫ * ⟪…, fermiVec (↑𝕜) (g x)⟫)) - …‖ ≤ up_bias_error j
  simp only [e, ← transport_fermiVec, inner_transport]
  --> ⊢ ‖((if ⟨k, i⟩ = ⟨l, n⟩ then 1 else 0) + ∫ (x : Space), ↑(biasAlong j (bearing 0 0) x) * (⟪fermiVec (↑𝕜) x, realBasis (up_bias_sea j) l n⟫ * ⟪realBasis (up_bias_sea j) k i, fermiVec (↑𝕜) x⟫)) - …‖ ≤ up_bias_error j
  obtain rfl | ne := eq_or_ne k l
  -- Within a block, the numerics do the grid's sum, over the radii first.
  --> hl : k ∈ biasBlocks;  hn : n < up_bias_block k.fst
  --> ⊢ ‖((if ⟨k, i⟩ = ⟨k, n⟩ then 1 else 0) + ∫ (x : Space), ↑(biasAlong j (bearing 0 0) x) * (⟪fermiVec (↑𝕜) x, realBasis (up_bias_sea j) k n⟫ * …)) - ↑(if k = k then up_bias_matrix j k.fst i n else 0)‖ ≤ up_bias_error j
  · have ray (n o b) : up_bias_ray j (min n o) (max n o) b = ∑ i ∈ range up_bias_spheres,
        up_bias_part j ((n + o) % 2) b i * (seaRadial 𝕜 n * seaRadial 𝕜 o) (up_bias_radius i) := by
      simp [up_bias_ray, up_bias_pair, ← H.zernike_eq,
        fun i => fn_min_mul_fn_max (up_bias_zernike (up_bias_sea j) · i)]
    have angle (m l b) (hb : b ∈ range up_bias_angles) :
        up_bias_meridian m l b = meridian m l (up_half_angle up_bias_rule b) :=
      up_meridian_at_eq ((H.rules _ H.rule).cos_angle (mem_range.1 hb))
    refine le_of_eq_of_le (congrArg _ ?_) (key hn)
    simp +contextual only [up_bias_matrix, ray, angle]
    simp [hi, hn, apply_ite Complex.ofReal]
  -- Between different blocks, the integral over the azimuth vanishes.
  --> ne : k ≠ l
  have smooth := (series (up_bias_series j)).differentiable_extend.continuous
  --> smooth : Continuous (series (up_bias_series j)).extend
  have int : Integrable (biasAlong j (bearing 0 0) · : _ → ℂ) :=
    ((Radial.continues (H.cells j).width).integrable_bias ..).ofReal
  --> int : Integrable (fun x => ↑(biasAlong j (bearing 0 0) x)) volume
  rw [integral_space_azimuths (n := l.1) (by simp only [bias]; /-> ⊢ Continuous fun t => ↑(rexp (up_bias_power j * (seriesExt (up_bias_series j) (ofSpace t - (↑(up_bias_height j) * I) • ofSpace (bearing 0 0))).im) - 1) * (⟪fermiVec (↑𝕜) t, realBasis (up_bias_sea j) l n⟫ * ⟪realBasis (up_bias_sea j) k i, fermiVec (↑𝕜) t⟫) -/ fun_prop)
    (integrable_mul_inner_fermiVec int ..) (copies hk) (lt_two_of_copies (copies hl))
    fun r θ φ => by rw [← inner_conj_symm, H.value hi hk, H.value hn hl, Complex.conj_ofReal,
      mul_comm (_ : ℂ) (_ : ℝ), biasAlong_smul (by simp) (by simp), inner_bearing_zero,
      Complex.ofReal_mul _ (azimuth ..), Complex.ofReal_mul _ (azimuth ..), mul_mul_mul_comm,
      ← mul_assoc]]
  --> ⊢ ‖((if ⟨k, i⟩ = ⟨l, n⟩ then 1 else 0) + (∫ (r : ℝ) in Set.Ioi 0, r ^ 2 • ∫ (c : ℝ) in -1..1, ↑(up_bias_at j r (cos (arccos c)) - 1) * (↑(seaRadial 𝕜 (k.fst + up_level i) r * meridian k.fst (up_ell k.fst i) (arccos c)) * ↑(seaRadial 𝕜 (l.fst + up_level n) r * meridian l.fst (up_ell l.fst n) (arccos c)))) * if k.fst = l.fst ∧ k.snd = l.snd then 2 * ↑π else 0) - …‖ ≤ up_bias_error j
  simpa [ne, show ¬(k.1 = l.1 ∧ k.2 = l.2) by simpa [Sigma.ext_iff] using ne] using
    (norm_nonneg _).trans (key hi)

/-- The weight hardly changes an orbital that is orthogonal to the basis: near the end the orbital
is small, and far from it the weight is almost 1. -/
theorem leak (y : Orbital)
    (hy : ∀ p ∈ slots biasBlocks (up_bias_block ·.1),
      ⟪transport g (realBasis (up_bias_sea j) p.1 p.2), y⟫ = 0) :
    ‖compress 𝕜 (G ·) y‖ ≤ up_bias_leak j * ‖y‖ := by
  obtain ⟨y, rfl⟩ : ∃ v, transport g v = y := ⟨_, transport_transport_symm ..⟩
  --> ⊢ ‖(compress ↑𝕜 fun x => ↑(G x)) ((transport g) y)‖ ≤ up_bias_leak j * ‖(transport g) y‖
  obtain ⟨h₁, core, h₀, -⟩ := H.cover j hj
  --> h₁ : 0 ≤ up_bias_cover j 1;  core : 1 < up_bias_core j * (up_bias_step * ↑up_bias_spheres) ^ 2
  --> h₀ : up_bias_square j (up_outer_size 0 (up_bias_series j)) ≤ up_bias_cover j 0
  simp only [inner_transport] at hy
  --> hy : ∀ p ∈ slots biasBlocks fun x => up_bias_block x.fst, ⟪realBasis (up_bias_sea j) p.fst p.snd, y⟫ = 0
  have all := normLe_inner_fermiVec (kF := 𝕜) y
  --> all : NormLe volume (fun x => ⟪fermiVec (↑𝕜) x, y⟫) ‖y‖
  have bounded := memLp_top_of_bound hG.1 (up_bias_peak j + 1)
    (.of_forall (g.surjective.forall.2 fun x => by
      --> x : Space  ⊢ ‖↑(G (g x))‖ ≤ up_bias_peak j + 1
      rw [e, ← polar_coordinates x, biasAlong_smul (by simp) (by simp), inner_bearing_zero]
      --> ⊢ ‖↑(up_bias_at j ‖x‖ (cos (colatitude x)) - 1)‖ ≤ up_bias_peak j + 1
      exact (H.hasExpType_bias hj _).norm_le _))
  --> bounded : MemLp (fun x => ↑(G x)) ⊤ volume
  rw [norm_transport, ← sqrt_sq (norm_nonneg y), up_bias_leak, ← sqrt_mul' _ (sq_nonneg _)]
  --> ⊢ … ≤ √((up_bias_cover j 0 + up_bias_cover j 1 * up_bias_missed (up_bias_sea j) (up_bias_core j)) * ‖y‖ ^ 2)
  refine le_sqrt_of_sq_le ((norm_compress_sq_le bounded hG _).trans ?_)
  --> ⊢ ∫ (t : Space), ‖↑(G t)‖ ^ 2 * ‖⟪fermiVec (↑𝕜) t, (transport g) y⟫‖ ^ 2 ≤ … * ‖y‖ ^ 2
  rw [← integral_motion g]
  --> ⊢ ∫ (x : Space), ‖↑(G (g x))‖ ^ 2 * ‖⟪fermiVec (↑𝕜) (g x), (transport g) y⟫‖ ^ 2 ≤ …
  refine ((((IntegralLe.const_mul ⟨_, all.integrable_sq, fun _ => le_rfl, all.integral_le⟩
    ((sq_nonneg _).trans h₀)).add
    ((H.missed (H.sea_lt hj) core hy).const_mul h₁)).of_le fun x => ?_).integral_le
    fun _ => by positivity).trans_eq (by ring)
  --> x : Space
  --> ⊢ … ≤ up_bias_cover j 0 * ‖⟪fermiVec (↑𝕜) x, y⟫‖ ^ 2 + up_bias_cover j 1 * (gaussian (up_bias_core j) x * ‖⟪fermiVec (↑𝕜) x, y⟫‖ ^ 2)
  grw [← transport_fermiVec, inner_transport, Complex.norm_real, norm_eq_abs, sq_abs, e, H.sq_le hj,
    add_mul, mul_assoc]

end Moved

/-- **The costs of problem `j`**, for an end at any place and in any direction. -/
theorem isBias {p : ComplexPoint} (hp : ‖p.im‖ = up_bias_height j) :
    IsBias 𝕜 (1 + compress 𝕜 (bias (seriesExt (up_bias_series j)) (up_bias_power j) p ·)) p
      (up_bias_cost j) := by
  obtain ⟨⟨-, pos, eta, -⟩, det, gap, low, own⟩ := And.intro (H.fits j hj) (H.costs j hj)
  -- A rigid motion takes the calculated end, on the polar axis, to `p`.
  --> pos : 0 < up_bias_height j;  eta : 0 < up_bias_eta j;  det : up_bias_det j ≤ up_bias_cost j 0
  --> gap : 0 < 1 - up_bias_leak j - up_bias_least j
  --> low : ∀ m < up_bias_degrees, psd (up_bias_block m) fun i k => up_bias_matrix j m i k - if i = k then up_bias_shift j + up_bias_least j else 0
  --> own : up_bias_cost j 1 ≤ up_bias_cost j 2 ∨ (∀ p < 2, 0 < up_bias_inverse j p ∧ psd (up_bias_block 0) fun i k => (up_bias_matrix j 0 i k - if i = k then up_bias_shift j else 0) - up_bias_hole j p i * up_bias_hole j p k / up_bias_inverse j p) ∧ up_bias_own j ≤ rexp (up_bias_cost j 2) * up_bias_free j
  obtain ⟨U, hU⟩ : ∃ U : Space ≃ₗᵢ[ℝ] Space, U (up_bias_height j • bearing 0 0) = p.im :=
    ⟨_, Submodule.reflection_sub (by simp [norm_smul, hp, pos.le])⟩
  obtain ⟨g, hg⟩ : ∃ g : RigidMotion, ∀ x, g x = p.re + U x :=
    ⟨U.toAffineIsometryEquiv.trans (.constVAdd ℝ _ p.re), fun _ => rfl⟩
  have e (x) : bias (seriesExt (up_bias_series j)) (up_bias_power j) p (g x) =
      biasAlong j (bearing 0 0) x := by
    simp [bias, Radial.extend, ComplexPoint.dot_self, hg, ← hU, -map_smul]
  have int := (Radial.continues (F := series _) (H.cells j).width).integrable_bias
    (up_bias_power j) p
  --> int : Integrable (bias (series (up_bias_series j)).extend (up_bias_power j) p) volume
  have hG : Integrable fun x : Space => Complex.ofReal _ := int.ofReal
  -- The matrix and the leak bound the inverse, on any hole and on the end's own.
  --> hG : Integrable (fun x => ↑((↑↑(algebraMap ℝ ℂ)).1 (bias (series (up_bias_series j)).extend (up_bias_power j) p x)).re) volume
  have B := H.hasBlocks hj hG e
  --> B : HasBlocks (1 + compress ↑𝕜 fun x => ↑((↑↑(algebraMap ℝ ℂ)).1 (bias (series (up_bias_series j)).extend (up_bias_power j) p x)).re) biasBlocks (fun x => up_bias_block x.fst) (fun k i => (transport g) (realBasis (up_bias_sea j) k i)) (fun x => up_bias_matrix j x.fst) (up_bias_error j)
  have hole := H.hole_eq (g := g) (x := p.re) (ω := U (bearing 0 0)) (by simp [hg])
    (j := j) (mul_pos (fermi_pos (H.sea_lt hj)) pos)
  --> hole : ∀ i ∈ range (up_bias_block 0), ⟪(transport g) (realBasis (up_bias_sea j) ⟨0, 0⟩ i), complexVec (↑𝕜) (ofSpace p.re + (↑(up_bias_height j) * I) • ofSpace (U (bearing 0 0)))⟫ = { re := up_bias_hole j 0 i, im := up_bias_hole j 1 i }
  rw [ComplexPoint.ext (p := ofSpace _ + _) (q := p) (by simp) (by simp [← hU])] at hole
  --> hole : ∀ i ∈ range (up_bias_block 0), ⟪…, complexVec (↑𝕜) p⟫ = …
  have least : 0 < up_bias_least j := exp_pos _
  have real := ((isFrame_fermiVec 𝕜).star_mixture hG).trans
    (congrArg _ (funext fun _ => Complex.conj_ofReal _))
  --> real : star (mixture volume (fermiVec ↑𝕜) fun x => ↑((↑↑(algebraMap ℝ ℂ)).1 (bias (series (up_bias_series j)).extend (up_bias_power j) p x)).re) = mixture volume (fermiVec ↑𝕜) fun x => ↑((↑↑(algebraMap ℝ ℂ)).1 (bias (series (up_bias_series j)).extend (up_bias_power j) p x)).re
  replace low (k) (hk : k ∈ biasBlocks) := low _ (mem_range.1 (mem_sigma.1 hk).1)
  --> low : ∀ k ∈ biasBlocks, psd (up_bias_block k.fst) fun i k_1 => up_bias_matrix j k.fst i k_1 - if i = k_1 then up_bias_shift j + up_bias_least j else 0
  have other := B.le_inner real gap (by simp [up_bias_shift, slots, sum_sigma]) (H.leak hj hG e) low
  --> other : ∀ (x : Orbital), up_bias_least j * ‖x‖ ^ 2 ≤ ⟪x, (1 + compress ↑𝕜 fun x => ↑((↑↑(algebraMap ℝ ℂ)).1 (bias (series (up_bias_series j)).extend (up_bias_power j) p x)).re) x⟫.re
  have size := Fermi.norm_complexVec_sq_le 𝕜 (le_refl ‖p.im‖)
  --> size : ‖complexVec (↑𝕜) p‖ ^ 2 ≤ 𝕜.holeSize ‖p.im‖
  refine ⟨?_, other,
    own.elim (fun le => inverseLe_of_le (fun x => by grw [← le]; exact other x) size)
      fun ⟨parts, le⟩ => B.inverseLe real gap (by simp [up_bias_shift, slots, sum_sigma])
        (H.leak hj hG e) low H.first_mem least hole parts
        (by grw [size, hp, ← up_hole_size_in_eq]; exact le)⟩
  -- The determinant also needs the whole trace, which is one more integral on the grid.
  --> ⊢ Shrinks … (up_bias_cost j 0)
  have density := (Complex.norm_of_nonneg fermiKernel_zero_nonneg).trans_le
    (fermiKernel_zero_le (kF := 𝕜))
  --> density : ‖↑(fermiKernel (↑𝕜) 0)‖ ≤ fermiKernel 1 0
  have trace := (Complex.re_le_norm _).trans
    (H.integral_bias hj 0 (m := 0) (Z := fun _ => up_filling (up_bias_sea j) * up_sea) (Θ := 1)
      (Nat.succ_pos _) (.const H.tube (density.trans (ν_le_holeSize H.tube.le))) continuous_const
      (fun _ => ((HasExpType.const eta le_rfl).mono
        (by positivity) (density.trans up_sea_eq.ge)).congr (by simp [up_filling_mul]))
      (by simp [up_filling_mul]) (by simp))
  --> trace : ((∫ (x : Space), ↑(biasAlong j (bearing 0 0) x) * ↑(fermiKernel (↑𝕜) 0)) - ↑(∑ b ∈ range up_bias_angles, (∑ i ∈ range up_bias_spheres, up_bias_part j (0 % 2) b i * (up_filling (up_bias_sea j) * up_sea)) * 1 (up_half_angle up_bias_rule b))).re ≤ up_bias_error j
  simp only [← e, ← Complex.ofReal_mul, integral_complex_ofReal, integral_mul_const, Pi.one_apply,
    integral_motion g, Complex.sub_re, Complex.ofReal_re, mul_one, ← re_trace_compress int] at trace
  --> trace : (Math.trace (compress ↑𝕜 fun x => ↑(bias (series (up_bias_series j)).extend (up_bias_power j) p x))).re - ∑ x ∈ range up_bias_angles, ∑ i ∈ range up_bias_spheres, up_bias_part j (0 % 2) x i * … ≤ up_bias_error j
  have D := dominate_compress (kF := 𝕜) (u := fun t => (1 + bias _ (up_bias_power j) p t : ℝ))
    (by simpa using hG) int int fun t =>
      ⟨_, _, (mul_self_sqrt (norm_nonneg _)).symm, by simp [bias, -Complex.ofReal_exp, exp_nonneg]⟩
  -- Any triangular matrices give a bound, so nothing need be proved about Gauss's elimination.
  --> D : Dominate (compress ↑𝕜 fun x => ↑(bias (series (up_bias_series j)).extend (up_bias_power j) p x)) (compress ↑𝕜 fun x => ↑(bias (series (up_bias_series j)).extend (up_bias_power j) p x)) (1 + compress ↑𝕜 fun x => ↑(1 + bias (series (up_bias_series j)).extend (up_bias_power j) p x) - 1)
  refine B.shrinks (by simpa using D) (traceLe_compress hG).1
    (x := fun k n i =>
      exp (-log (up_bias_gauss j k.1 n n) / 2) * if i = n then 1 else up_bias_gauss j k.1 n i)
    (fun _ _ => by rw [ite_eq_left rfl, mul_one])
    (det.trans' (add_le_add (sub_le_iff_le_add'.1 trace) ?_))
  simp only [slots, sum_sigma, sum_const, card_range, nsmul_eq_mul, up_bias_pauli, formOn, le_rfl]

omit hj in
/-- **The costs in the data hold.** -/
theorem costsHold : CostsHold := fun i hi k hk s hs ne p hp => by
  --> ⊢ IsBias (seaOf s) (1 + compress ↑(seaOf s) fun x => ↑(bias (seriesExt (s % 2)) (2 / up_strip_weight i k) p x)) p (up_bias_cost (up_strip_bias i k s))
  obtain ⟨hj, spins, rows, total⟩ := (H.sides i hi k hk s hs).resolve_left ne
  --> hj : up_strip_bias i k s < up_biases;  spins : up_bias_spins (up_strip_bias i k s) = s
  --> rows : up_bias_rows (up_strip_bias i k s) = up_strip_rows i k
  --> total : up_bias_total (up_strip_bias i k s) = up_strip_total i
  have := H.isBias hj (p := p) (by rwa [up_bias_height, rows])
  --> this : IsBias (fermi (up_bias_sea (up_strip_bias i k s))) (1 + compress ↑(fermi (up_bias_sea (up_strip_bias i k s))) fun x => ↑(bias (seriesExt (up_bias_series (up_strip_bias i k s))) (up_bias_power (up_strip_bias i k s)) p x)) p (up_bias_cost (up_strip_bias i k s))
  rwa [up_bias_sea, up_bias_series, spins, up_bias_power, rows, total] at this

end BiasChecks

end Jellium.Growth

end Jellium.Upper.TwoSided.Bias.Costs

/-!
----------------------------------------------------------------------------------------------------
# Chapter 12. The long-ranged terms

The three-point term and the exchange of one quantum are integrated in momentum space.

* `Coherent.Responses`: The radial response of a charge
* `Coherent.ThreePoint`: A dipole and a point
* `Coherent.Curves`: Tabulated functions of a wave number
* `Coherent.Transforms`: Transforms in the sea, and about an axis
* `Coherent.Members`: The response of a charge to a tabulated function
* `Coherent.Window`: The tail of the density that goes with a local field
* `Coherent.Tables`: The responses of the certificate, and the energy of its dipoles with a point
* `Wake.Crescent`: The electrons that can absorb a momentum
* `Wake.Symbols`: Amplitudes in momentum space
* `Wake.Overlaps`: The wakes of an amplitude
* `Coherent.Noise`: The energy of one quantum of the meter
* `Kinetic.Dwindles`: Integrals of functions that decay exponentially in a tube
* `Kinetic.Gradient`: Derivatives of an axial partial wave
* `Wake.Combinations`: Combining tables in momentum space
* `Wake.Filters`: The weights of the wakes
* `Wake.Flow`: The density and the current of a kick
* `Wake.Currents`: The tables of the density and the current of a shell
* `Wake.Wakes`: The wakes of the certificate
* `Coherent.Energy`: The coherent energy of the certificate
-/

section Jellium.Upper.TwoSided.Coherent.Responses

/-!
# The radial response of a charge

Let a function turn with a charge. The mean over all axes of their convolution is radial, and we
call its Fourier transform the response. If the correlation of two charges is an overlap of two such
functions, their energy is the inner product of two responses.

That is `IsCharge.hasEnergy_fieldKernel`. If one of the charges is a point, it is
`IsCharge.coupling_point`.
-/

open MeasureTheory Real Set Jellium.Math Jellium.Dipoles
open scoped Shortcuts ComplexConjugate RealInnerProductSpace

noncomputable section

namespace Jellium.TwoSided

/-- `f` is symmetric about the `z` axis. -/
def IsAxisymmetric (f : Space → ℂ) : Prop := ∀ x y, ‖x‖ = ‖y‖ → x 2 = y 2 → f x = f y

/-- `f` is axisymmetric, bounded and integrable. -/
structure IsWindowed (f : Space → ℂ) : Prop where
  symmetric : IsAxisymmetric f
  isBdd : IsBdd f
  integrable : Integrable f

/-- The response of `ρ` at the wave number `k`, to the function whose transform is `φ`. -/
def _root_.Jellium.Dipoles.Charge.response (ρ : Charge) (φ : Space → ℂ) (k : ℝ) : ℂ :=
  √(4 * π) * ∫ n, ρ n (k • Dir.up) * φ (-k • n) ∂𝕊

variable {ρ ρ' : Charge} {f f' φ φ' : Space → ℂ} {κ C C' S b k : ℝ}

theorem inner_up (x : Space) : ⟪Dir.up.1, x⟫ = x 2 := by simp [Dir.up, inner_space]

theorem IsAxisymmetric.unitHat (h : IsAxisymmetric f) : IsAxisymmetric (unitHat f) := by
  intro x y hn hz
  --> x y : Space;  hn : ‖x‖ = ‖y‖;  hz : x.ofLp 2 = y.ofLp 2  ⊢ Math.unitHat f x = Math.unitHat f y
  obtain ⟨U, hU, rfl⟩ := exists_isometry_pair (x := Dir.up) rfl hn (by simpa only [inner_up])
  --> U : Space ≃ₗᵢ[ℝ] Space;  hU : U ↑Dir.up = ↑Dir.up;  hn : ‖x‖ = ‖U x‖;  hz : x.ofLp 2 = (U x).ofLp 2
  --> ⊢ Math.unitHat f x = Math.unitHat f (U x)
  have e (z) : f (U z) = f z :=
    h _ _ (U.norm_map z) (by rw [← inner_up, ← hU, U.inner_map_map, inner_up])
  simp only [Math.unitHat, ← hat_comp_isometry, Function.comp_def, e]

/-- A continuous axial function, cut off at a radius. -/
theorem IsAxisymmetric.window (h : IsAxisymmetric f) (hf : Continuous f) (R : ℝ) :
    IsWindowed ((Metric.ball 0 R).indicator f) := by
  have compact := isCompact_closedBall (0 : Space) R
  --> compact : IsCompact (Metric.closedBall 0 R)
  obtain ⟨C, hC⟩ := compact.exists_bound_of_continuousOn hf.continuousOn
  --> C : ℝ;  hC : ∀ x ∈ Metric.closedBall 0 R, ‖f x‖ ≤ C
  refine ⟨fun x y hn hz => by simp only [indicator, mem_ball_zero_iff, hn, h x y hn hz],
    ⟨hf.measurable.indicator measurableSet_ball, |C|, fun x => ?_⟩,
    ((hf.continuousOn.integrableOn_compact compact).mono_set
      Metric.ball_subset_closedBall).integrable_indicator measurableSet_ball⟩
  --> x : Space  ⊢ ‖(Metric.ball 0 R).indicator f x‖ ≤ |C|
  rw [norm_indicator_eq_indicator_norm]
  --> ⊢ (Metric.ball 0 R).indicator (fun a => ‖f a‖) x ≤ |C|
  exact indicator_apply_le'
    (fun h => (hC x (Metric.ball_subset_closedBall h)).trans (le_abs_self C)) fun _ => abs_nonneg C

namespace IsWindowed

variable (h : IsWindowed f)
include h

/-- The function, seen from the origin when its centre is at `r`. -/
theorem isFamily : IsFamily fun n r => f (axisFrame n (-r)) :=
  have hU (n) := (axisFrame n).measurePreserving.comp (Measure.measurePreserving_neg volume)
  ⟨h.isBdd.comp _ (measurable_axisFrame Prod.fst (-·.2)), ∫ x, ‖f x‖, fun n =>
    ⟨(hU n).integrable_comp_of_integrable h.integrable,
      (integral_comp ((LinearIsometryEquiv.neg ℝ).trans (axisFrame n)) (‖f ·‖)).le⟩⟩

omit h in
theorem hat_eq (n q : Space) :
    hat (fun r => f (axisFrame n (-r))) q = √((2 * π) ^ 3) * unitHat f (axisFrame n (-q)) := by
  rw [unitHat, Complex.ofReal_inv, mul_inv_cancel_left₀ (Complex.ofReal_ne_zero.2 (by positivity)),
    ← hat_comp_isometry, ← hat_comp_neg]
  --> ⊢ hat (fun r => f ((axisFrame n) (-r))) q = hat (fun x => (f ∘ ⇑(axisFrame n)) (-x)) q
  rfl

end IsWindowed

/-- The correlation of two families. -/
theorem _root_.Jellium.Dipoles.IsFamily.correlate {X : Type} [MeasurableSpace X]
    {f g : X → Space → ℂ} (hf : IsFamily f) (hg : IsFamily g) :
    IsFamily (fun (p : X × X) r => ∫ z, conj (g p.2 (-z)) * f p.1 (r - z)) ∧
    ∀ x y q,
      hat (fun r => ∫ z, conj (g y (-z)) * f x (r - z)) q = hat (f x) q * conj (hat (g y) q) := by
  obtain ⟨A, hA⟩ := hf.1.2
  --> A : ℝ;  hA : ∀ (x : X × Space), ‖f x.1 x.2‖ ≤ A
  obtain ⟨B, hB⟩ := hf.2
  --> B : ℝ;  hB : ∀ (x : X), Integrable (f x) volume ∧ ∫ (r : Space), ‖f x r‖ ≤ B
  obtain ⟨C, hC⟩ := hg.2
  --> C : ℝ;  hC : ∀ (x : X), Integrable (g x) volume ∧ ∫ (r : Space), ‖g x r‖ ≤ C
  have i (y) : Integrable fun z => conj (g y (-z)) :=
    Complex.conjCLE.integrable_comp_iff.2 (hC y).1.comp_neg
  have le (y) : ∫ z, ‖conj (g y (-z))‖ ≤ C := by
    simpa only [Complex.norm_conj, integral_neg_eq_self (‖g y ·‖)] using (hC y).2
  refine ⟨⟨⟨((hg.1.conjugate.comp fun p : ((X × X) × Space) × Space => (p.1.1.2, -p.2)).mul
      (hf.1.comp fun p : ((X × X) × Space) × Space =>
        (p.1.1.1, p.1.2 - p.2))).1.stronglyMeasurable.integral_prod_right'.measurable,
    C * A, fun p => ?_⟩, C * B, fun p => ?_⟩, fun x y q => ?_⟩
  --> p : (X × X) × Space  ⊢ ‖∫ (z : Space), (starRingEnd ℂ) (g p.1.2 (-z)) * f p.1.1 (p.2 - z)‖ ≤ C * A
  · exact (norm_integral_le_of_norm_le ((i _).norm.mul_const A)
      (.of_forall fun z => norm_mul_le_of_le le_rfl (hA (_, _)))).trans
      ((integral_mul_const _ _).trans_le
        (mul_le_mul_of_nonneg_right (le _) ((norm_nonneg _).trans (hA (p.1.1, 0)))))
  --> p : X × X
  --> ⊢ Integrable (fun r => …) volume ∧ ∫ (r : Space), ‖∫ (z : Space), (starRingEnd ℂ) (g p.2 (-z)) * f p.1 (r - z)‖ ≤ C * B
  · have h := (i p.2).integrable_convolution (.mul ℂ ℂ) (hB p.1).1
    --> h : Integrable (convolution (fun z => (starRingEnd ℂ) (g p.2 (-z))) (f p.1) (ContinuousLinearMap.mul ℂ ℂ) volume) volume
    exact ⟨h, (integral_mono h.norm ((i p.2).norm.integrable_convolution (.mul ℝ ℝ) (hB p.1).1.norm)
      fun r => (norm_integral_le_integral_norm _).trans_eq
        (integral_congr_ae (.of_forall fun _ => norm_mul (_ : ℂ) _))).trans
      ((integral_convolution _ (i p.2).norm (hB p.1).1.norm).trans_le
        (mul_le_mul (le _) (hB _).2 (by positivity) (.trans (by positivity) (le p.2))))⟩
  -- This is the convolution theorem.
  --> x y : X;  q : Space
  · rw [conj_hat, ← hat_comp_neg, mul_comm]
    --> ⊢ … = hat (fun x => (starRingEnd ℂ) (g y (-x))) q * hat (f x) q
    refine .trans (integral_congr_ae (.of_forall fun r => ?_)) (integral_convolution (.mul ℂ ℂ)
      (integrable_fourierWave_mul (i y)) (integrable_fourierWave_mul (hB x).1))
    --> r : Space
    --> ⊢ (fun x_1 => fourierWave q x_1 * … x_1) r = convolution (fun x => fourierWave q x * … x) (fun x_1 => fourierWave q x_1 * f x x_1) (ContinuousLinearMap.mul ℂ ℂ) volume r
    simp only [convolution, ContinuousLinearMap.mul_apply', mul_mul_mul_comm (fourierWave ..),
      ← fourierWave_add, add_sub_cancel, integral_const_mul]

section IsCharge

variable (h : IsCharge κ C ρ)
include h

/-- The response doesn't depend on the direction `ω` of the wave vector. -/
theorem _root_.Jellium.Dipoles.IsCharge.response_eq (hφ : IsAxisymmetric φ) (k : ℝ) (ω : Dir) :
    ρ.response φ k = √(4 * π) * ∫ n, ρ n (k • ω) * φ (axisFrame n (-(k • ω))) ∂𝕊 := by
  rw [Charge.response, ← integral_dir_comp (axisFrame ω) fun n => ρ n (k • Dir.up) * φ (-k • n)]
  --> ⊢ ↑√(4 * π) * ∫ (n : Dir), ρ ((axisFrame ↑ω) ↑n) (k • ↑Dir.up) * φ (-k • (axisFrame ↑ω) ↑n) ∂𝕊 = …
  refine congrArg _ (integral_congr_ae (.of_forall fun n => congrArg₂ (· * ·) ?_ (hφ _ _ ?_ ?_)))
  --> n : Dir  ⊢ ρ ((axisFrame ↑ω) ↑n) (k • ↑Dir.up) = ρ (↑n) (k • ↑ω)
  · rw [← h.invariant (axisFrame ω), axisFrame_axisFrame, map_smul, axisFrame_up]
  --> n : Dir  ⊢ ‖-k • (axisFrame ↑ω) ↑n‖ = ‖(axisFrame ↑n) (-(k • ↑ω))‖
  · simp [norm_smul]
  --> n : Dir  ⊢ (-k • (axisFrame ↑ω) ↑n).ofLp 2 = ((axisFrame ↑n) (-(k • ↑ω))).ofLp 2
  · rw [← inner_up, ← inner_up, ← (axisFrame ω).inner_map_map,
      ← (axisFrame n).inner_map_map Dir.up.1]
    --> ⊢ ⟪(axisFrame ↑ω) ↑Dir.up, (axisFrame ↑ω) (-k • (axisFrame ↑ω) ↑n)⟫ = ⟪(axisFrame ↑n) ↑Dir.up, (axisFrame ↑n) ((axisFrame ↑n) (-(k • ↑ω)))⟫
    simp [axisFrame_axisFrame, axisFrame_up, inner_smul_right, real_inner_comm]

/-- The energy, if the transform of the correlation is a product. -/
theorem _root_.Jellium.Dipoles.IsCharge.coupling_eq_response (h' : IsCharge κ C' ρ')
    (real : ∀ n q, conj (ρ' n q) = ρ' n q) {F : Space × Space → Space → ℂ} (hF : IsFamily F)
    (hφ : IsAxisymmetric φ) (hφ' : IsAxisymmetric φ') (c : ℝ → ℂ)
    (e : ∀ (n n' : Dir) q,
      hat (F (n, -n')) q = c ‖q‖ * (φ (axisFrame n (-q)) * conj (φ' (axisFrame n' (-q))))) :
    let s (k : ℝ) := c k * (ρ.response φ k * conj (ρ'.response φ' k)) / (2 * π ^ 2)
    IntegrableOn s (Ioi 0) ∧ coupling ρ ρ' F = ∫ k in Ioi 0, s k := by
  intro s
  --> s : ℝ → ℂ  ⊢ IntegrableOn s (Ioi 0) volume ∧ coupling ρ ρ' F = ∫ (k : ℝ) in Ioi 0, s k
  obtain ⟨hi, energy⟩ := coupling_eq_crossPower h.bdd h'.bdd
    (fun n q => (h'.invariant (.neg ℝ) n q).trans (real n q).symm) hF
  --> hi : Integrable (fun q => ↑(coulombHat q) * crossPower ρ ρ' (fun p => F (p.1, -p.2)) q) volume
  --> energy : coupling ρ ρ' F = ↑((2 * π) ^ 3)⁻¹ * ∫ (q : Space), ↑(coulombHat q) * crossPower ρ ρ' (fun p => F (p.1, -p.2)) q
  obtain ⟨hi, polar⟩ := integral_polar hi
  -- For each wave vector, the means over the two axes are the two responses.
  --> hi : IntegrableOn (fun r => r ^ 2 • ∫ (n : Dir), ↑(coulombHat (r • ↑n)) * crossPower ρ ρ' (fun p => F (p.1, -p.2)) (r • ↑n) ∂𝕊) (Ioi 0) volume
  --> polar : ∫ (x : Space), ↑(coulombHat x) * crossPower ρ ρ' (fun p => F (p.1, -p.2)) x = (4 * π) • ∫ (r : ℝ) in Ioi 0, r ^ 2 • ∫ (n : Dir), ↑(coulombHat (r • ↑n)) * crossPower ρ ρ' (fun p => F (p.1, -p.2)) (r • ↑n) ∂𝕊
  have layer : EqOn (fun k : ℝ => (((2 * π) ^ 3)⁻¹ : ℝ) *
      ((4 * π) • k ^ 2 • ∫ ω,
        coulombHat (k • ω) * crossPower ρ ρ' (fun p => F (p.1, -p.2)) (k • ω) ∂𝕊)) s (Ioi 0) := by
    intro k (hk : 0 < k)
    --> k : ℝ;  hk : 0 < k
    --> ⊢ (fun k => ↑((2 * π) ^ 3)⁻¹ * (4 * π) • k ^ 2 • ∫ (ω : Dir), ↑(coulombHat (k • ↑ω)) * crossPower ρ ρ' (fun p => F (p.1, -p.2)) (k • ↑ω) ∂𝕊) k = s k
    have power (ω : Dir) : crossPower ρ ρ' (fun p => F (p.1, -p.2)) (k • ω) =
        c k * (ρ.response φ k * conj (ρ'.response φ' k) / (4 * π : ℝ)) := by
      rw [h.response_eq hφ k ω, h'.response_eq hφ' k ω, map_mul, Complex.conj_ofReal,
        mul_mul_mul_comm, ← Complex.ofReal_mul, mul_self_sqrt (by positivity), ← integral_conj,
        mul_div_cancel_left₀ _ (by simp), ← integral_prod_mul, ← integral_const_mul]
      --> ⊢ … = ∫ (a : Dir × Dir), c k * (ρ (↑a.1) (k • ↑ω) * φ ((axisFrame ↑a.1) (-(k • ↑ω))) * (starRingEnd ℂ) (ρ' (↑a.2) (k • ↑ω) * φ' ((axisFrame ↑a.2) (-(k • ↑ω))))) ∂𝕊.prod 𝕊
      refine integral_congr_ae (.of_forall fun p => ?_)
      --> p : Dir × Dir
      --> ⊢ (fun p => ρ (↑p.1) (k • ↑ω) * (starRingEnd ℂ) (ρ' (↑p.2) (k • ↑ω)) * hat ((fun p => F (p.1, -p.2)) (↑p.1, ↑p.2)) (k • ↑ω)) p = (fun a => …) p
      simp only [e, ω.norm_smul, abs_of_pos hk, map_mul]
      --> ⊢ … * (c k * (φ ((axisFrame ↑p.1) (-(k • ↑ω))) * (starRingEnd ℂ) (φ' ((axisFrame ↑p.2) (-(k • ↑ω)))))) = c k * (ρ (↑p.1) (k • ↑ω) * φ ((axisFrame ↑p.1) (-(k • ↑ω))) * ((starRingEnd ℂ) (ρ' (↑p.2) (k • ↑ω)) * (starRingEnd ℂ) (φ' ((axisFrame ↑p.2) (-(k • ↑ω))))))
      ring
    simp only [power, coulombHat, Dir.norm_smul, sq_abs, integral_const, probReal_univ, one_smul, s]
    --> ⊢ ↑((2 * π) ^ 3)⁻¹ * (4 * π) • k ^ 2 • (↑(4 * π / k ^ 2) * (c k * (ρ.response φ k * (starRingEnd ℂ) (ρ'.response φ' k) / ↑(4 * π)))) = c k * (ρ.response φ k * (starRingEnd ℂ) (ρ'.response φ' k)) / (2 * ↑π ^ 2)
    push_cast [Complex.real_smul]
    --> ⊢ ((2 * ↑π) ^ 3)⁻¹ * (4 * ↑π * (↑k ^ 2 * (4 * ↑π / ↑k ^ 2 * (c k * (… / (4 * ↑π)))))) = …
    field [Complex.ofReal_ne_zero.2 hk.ne']
  rw [energy, polar, ← integral_smul, ← integral_const_mul]
  --> ⊢ IntegrableOn s (Ioi 0) volume ∧ ∫ (a : ℝ) in Ioi 0, ↑((2 * π) ^ 3)⁻¹ * (4 * π) • a ^ 2 • ∫ (n : Dir), ↑(coulombHat (a • ↑n)) * crossPower ρ ρ' (fun p => F (p.1, -p.2)) (a • ↑n) ∂𝕊 = ∫ (k : ℝ) in Ioi 0, s k
  exact ⟨IntegrableOn.congr_fun ((hi.smul (4 * π)).const_mul _) layer measurableSet_Ioi,
    setIntegral_congr_fun measurableSet_Ioi layer⟩

/-- The energy of a charge and of a function that moves with it. -/
theorem _root_.Jellium.Dipoles.IsCharge.coupling_point (hf : IsWindowed f) :
    coupling ρ (fun _ _ => 1) (fun p r => f (axisFrame p.1 (-r))) =
      √8 * ∫ k in Ioi 0, ρ.response (unitHat f) k := by
  rw [(h.coupling_eq_response (.const h.pos norm_one.le) (fun _ _ => map_one _)
      (hf.isFamily.comp Prod.fst) hf.1.unitHat (φ' := fun _ => 1) (fun _ _ _ _ => rfl)
      (fun _ => √((2 * π) ^ 3)) fun n _ q => by rw [IsWindowed.hat_eq, map_one, mul_one]).2,
    ← integral_const_mul]
  --> ⊢ ∫ (k : ℝ) in Ioi 0, (fun k => ↑√((2 * π) ^ 3) * (ρ.response (unitHat f) k * (starRingEnd ℂ) (Charge.response (fun x x_1 => 1) (fun x => 1) k)) / (2 * ↑π ^ 2)) k = ∫ (a : ℝ) in Ioi 0, ↑√8 * ρ.response (unitHat f) a
  have e : √8 = √((2 * π) ^ 3) * √(4 * π) / (2 * π ^ 2) := by
    rw [← sqrt_mul (by positivity), ← sqrt_sq (by positivity : 0 ≤ 2 * π ^ 2),
      ← sqrt_div (by positivity)]
    --> ⊢ √8 = √((2 * π) ^ 3 * (4 * π) / (2 * π ^ 2) ^ 2)
    congr 1; /-> ⊢ 8 = (2 * π) ^ 3 * (4 * π) / (2 * π ^ 2) ^ 2 -/ field
  refine integral_congr_ae (.of_forall fun k => ?_)
  --> k : ℝ  ⊢ … = (fun a => ↑√8 * ρ.response (unitHat f) a) k
  simp only [Charge.response, mul_one, integral_const, probReal_univ, one_smul, e,
    Complex.conj_ofReal]
  --> ⊢ ↑√((2 * π) ^ 3) * ((↑√(4 * π) * ∫ (n : Dir), ρ (↑n) (k • ↑Dir.up) * unitHat f (-k • ↑n) ∂𝕊) * ↑√(4 * π)) / (2 * ↑π ^ 2) = ↑(√((2 * π) ^ 3) * √(4 * π) / (2 * π ^ 2)) * (↑√(4 * π) * ∫ (n : Dir), ρ (↑n) (k • ↑Dir.up) * unitHat f (-k • ↑n) ∂𝕊)
  push_cast; /-> ⊢ … = ↑√((2 * π) ^ 3) * ↑√(4 * π) / (2 * ↑π ^ 2) * … -/ ring

/-- The energy of two charges whose correlation is an overlap. -/
theorem _root_.Jellium.Dipoles.IsCharge.hasEnergy_fieldKernel (h' : IsCharge κ C' ρ')
    (real : ∀ n q, conj (ρ' n q) = ρ' n q) (hf : IsWindowed f) (hf' : IsWindowed f') :
    HasEnergy ρ ρ' (fieldKernel f f') ((4 * π : ℝ) *
      ∫ k in Ioi 0, ρ.response (unitHat f) k * conj (ρ'.response (unitHat f') k)) := by
  obtain ⟨hF, e⟩ := hf.isFamily.correlate hf'.isFamily
  --> hF : IsFamily fun p r => ∫ (z : Space), (starRingEnd ℂ) (f' ((axisFrame p.2) (- -z))) * f ((axisFrame p.1) (-(r - z)))
  --> e : ∀ (x y q : Space), hat (fun r => ∫ (z : Space), (starRingEnd ℂ) (f' ((axisFrame y) (- -z))) * f ((axisFrame x) (-(r - z)))) q = hat (fun r => f ((axisFrame x) (-r))) q * (starRingEnd ℂ) (hat (fun r => f' ((axisFrame y) (-r))) q)
  replace hF := hF.comp fun p : Space × Space => (p.1, -p.2)
  --> hF : IsFamily fun z r => ∫ (z_1 : Space), (starRingEnd ℂ) (f' ((axisFrame (z.1, -z.2).2) (- -z_1))) * f ((axisFrame (z.1, -z.2).1) (-(r - z_1)))
  refine ⟨h.bdd, h'.bdd, _, hF, funext₂ fun x y => ?_,
    (h.coupling_eq_response h' real hF hf.1.unitHat hf'.1.unitHat (fun _ => ((2 * π) ^ 3 : ℝ))
      fun n n' q => ?_).2.trans ?_⟩
  --> x y : Pose
  --> ⊢ poseKernel (fun z r => ∫ (z_1 : Space), (starRingEnd ℂ) (f' ((axisFrame (z.1, -z.2).2) (- -z_1))) * f ((axisFrame (z.1, -z.2).1) (-(r - z_1)))) x y = fieldKernel f f' x y
  · rw [poseKernel, ← integral_sub_right_eq_self _ y.2]
    --> ⊢ ∫ (x_1 : Space), (starRingEnd ℂ) (f' ((axisFrame ((x.1, -y.1).1, -(x.1, -y.1).2).2) (- -(x_1 - y.2)))) * f ((axisFrame ((x.1, -y.1).1, -(x.1, -y.1).2).1) (-(x.2 - y.2 - (x_1 - y.2)))) ∂volume = fieldKernel f f' x y
    simp only [fieldKernel, pose_symm_apply, neg_neg, neg_sub, sub_sub_sub_cancel_right]
  --> n n' : Dir;  q : Space
  --> ⊢ hat (fun r => ∫ (z : Space), (starRingEnd ℂ) (f' ((axisFrame ((↑n, -↑n').1, -(↑n, -↑n').2).2) (- -z))) * f ((axisFrame ((↑n, -↑n').1, -(↑n, -↑n').2).1) (-(r - z)))) q = ↑((2 * π) ^ 3) * (unitHat f ((axisFrame ↑n) (-q)) * (starRingEnd ℂ) (unitHat f' ((axisFrame ↑n') (-q))))
  · rw [e, IsWindowed.hat_eq, IsWindowed.hat_eq, map_mul, Complex.conj_ofReal, mul_mul_mul_comm,
      ← Complex.ofReal_mul, mul_self_sqrt (by positivity), neg_neg]
  --> ⊢ ∫ (k : ℝ) in Ioi 0, (fun k => ↑((2 * π) ^ 3) * (ρ.response (unitHat f) k * …) / (2 * ↑π ^ 2)) k = ↑(4 * π) * ∫ (k : ℝ) in Ioi 0, ρ.response (unitHat f) k * (starRingEnd ℂ) (ρ'.response (unitHat f') k)
  · rw [integral_div, integral_const_mul]
    --> ⊢ (↑((2 * π) ^ 3) * ∫ (a : ℝ) in Ioi 0, ρ.response (unitHat f) a * (starRingEnd ℂ) (ρ'.response (unitHat f') a)) / (2 * ↑π ^ 2) = …
    push_cast; /-> ⊢ ((2 * ↑π) ^ 3 * …) / (2 * ↑π ^ 2) = 4 * ↑π * ∫ (a : ℝ) in Ioi 0, ρ.response (unitHat f) a * (starRingEnd ℂ) (ρ'.response (unitHat f') a) -/ field

/-! ### Estimates -/

theorem _root_.Jellium.Dipoles.IsCharge.response_neg (k : ℝ) :
    ρ.response φ (-k) = ρ.response φ k := by
  rw [Charge.response, Charge.response,
    ← integral_dir_comp (.neg ℝ) fun n => ρ n (k • Dir.up) * φ (-k • n)]
  --> ⊢ ↑√(4 * π) * ∫ (n : Dir), ρ (↑n) (-k • ↑Dir.up) * φ (- -k • ↑n) ∂𝕊 = ↑√(4 * π) * ∫ (n : Dir), ρ ((LinearIsometryEquiv.neg ℝ) ↑n) (k • ↑Dir.up) * φ (-k • (LinearIsometryEquiv.neg ℝ) ↑n) ∂𝕊
  refine congrArg _ (integral_congr_ae (.of_forall fun n => ?_))
  --> n : Dir  ⊢ (fun n => …) n = (fun n => …) n
  dsimp only
  --> ⊢ ρ (↑n) (-k • ↑Dir.up) * φ (- -k • ↑n) = ρ ((LinearIsometryEquiv.neg ℝ) ↑n) (k • ↑Dir.up) * φ (-k • (LinearIsometryEquiv.neg ℝ) ↑n)
  rw [← h.invariant (.neg ℝ)]
  --> ⊢ ρ ((LinearIsometryEquiv.neg ℝ) ↑n) ((LinearIsometryEquiv.neg ℝ) (-k • ↑Dir.up)) * φ (- -k • ↑n) = …
  simp

/-- The mean of a charge times a function of the height, from partial waves. -/
theorem _root_.Jellium.Dipoles.IsCharge.norm_mean_sub_le {L : ℕ} {v : ℕ → ℂ} {g : ℝ → ℂ} {T ε : ℝ}
    (hw : HasWaves (ρ.profile k) L v T ε) (hc : Continuous g) (hg : NormLe heightMeasure g b) :
    ‖∫ n, ρ n (k • Dir.up) * g ⟪Dir.up.1, n⟫ ∂𝕊 -
      ∑ l ∈ .range L, v l * ∫ c, g c * zonal l c ∂heightMeasure‖ ≤ (ε + T) * b := by
  obtain ⟨t, -, high, rest⟩ := hw
  --> t : ℝ → ℂ;  high : IsHigh L t T
  --> rest : NormLe heightMeasure (fun c => ρ.profile k c - zonalSum L v c - t c) ε
  have := h.continuous_profile k
  --> this : Continuous (ρ.profile k)
  simp only [h.eq_profile]
  --> ⊢ ‖∫ (n : Dir), ρ.profile k ⟪↑Dir.up, ↑n⟫ * g ⟪↑Dir.up, ↑n⟫ ∂𝕊 - …‖ ≤ (ε + T) * b
  rw [integral_dir_inner (this.fun_mul hc), ← integral_mul_zonalSum hc,
    ← integral_sub integrable_height integrable_height]
  --> ⊢ ‖∫ (a : ℝ), ρ.profile k a * g a - g a * zonalSum L v a ∂heightMeasure‖ ≤ (ε + T) * b
  simpa only [sub_add_cancel, sub_mul, mul_comm (g _)] using (rest.add high.1).norm_integral_le hg

variable (hφ : Continuous φ)
include hφ

theorem _root_.Jellium.Dipoles.IsCharge.continuous_response : Continuous (ρ.response φ) := by
  have := h.continuous
  --> this : Continuous fun p => ρ p.1 p.2
  unfold Charge.response
  --> ⊢ Continuous fun k => ↑√(4 * π) * ∫ (n : Dir), ρ (↑n) (k • ↑Dir.up) * φ (-k • ↑n) ∂𝕊
  rw [← Measure.restrict_univ (μ := 𝕊)]
  --> ⊢ Continuous fun k => ↑√(4 * π) * ∫ (n : Dir) in univ, ρ (↑n) (k • ↑Dir.up) * φ (-k • ↑n) ∂𝕊
  exact (continuous_parametric_integral_of_continuous (by fun_prop) isCompact_univ).const_mul _

theorem _root_.Jellium.Dipoles.IsCharge.response_sub (hφ' : Continuous φ') (k : ℝ) :
    ρ.response (fun q => φ q - φ' q) k = ρ.response φ k - ρ.response φ' k := by
  have := h.continuous
  --> this : Continuous fun p => ρ p.1 p.2
  simp only [Charge.response, mul_sub]
  --> ⊢ ↑√(4 * π) * ∫ (n : Dir), ρ (↑n) (k • ↑Dir.up) * φ (-k • ↑n) - ρ (↑n) (k • ↑Dir.up) * φ' (-k • ↑n) ∂𝕊 = ↑√(4 * π) * ∫ (n : Dir), ρ (↑n) (k • ↑Dir.up) * φ (-k • ↑n) ∂𝕊 - ↑√(4 * π) * ∫ (n : Dir), ρ (↑n) (k • ↑Dir.up) * φ' (-k • ↑n) ∂𝕊
  rw [integral_sub integrable_dir integrable_dir, mul_sub]

/-- The norm of the response, times `k ^ p`, on the radii `I` of a set `A`. -/
theorem _root_.Jellium.Dipoles.IsCharge.normLe_response {A : Set Space}
    {I : Set ℝ} {p p' : ℕ} (hp : p + p' = 1)
    (hA : MeasurableSet A) (hI : MeasurableSet I) (mem : ∀ k ∈ I, 0 < k ∧ ∀ x, ‖x‖ = k → x ∈ A)
    (hS : ∀ q, NormLe 𝕊 (ρ · q) (S * ‖q‖ ^ p')) (hb : NormLe (volume.restrict A) φ b) :
    NormLe (volume.restrict I) (fun k => k ^ p * ρ.response φ k) (S * b) := by
  have S₀ : 0 ≤ S := by simpa using (hS Dir.up).nonneg
  rw [← NormLe.indicator_iff hA] at hb
  --> hb : NormLe volume (A.indicator φ) b
  replace hb := hb.comp (Measure.measurePreserving_neg volume)
  --> hb : NormLe volume (fun z => A.indicator φ (-z)) b
  obtain ⟨hi, polar⟩ := integral_polar hb.integrable_sq
  --> hi : IntegrableOn (fun r => r ^ 2 • ∫ (n : Dir), ‖A.indicator φ (-(r • ↑n))‖ ^ 2 ∂𝕊) (Ioi 0) volume
  --> polar : ∫ (x : Space), ‖A.indicator φ (-x)‖ ^ 2 = (4 * π) • ∫ (r : ℝ) in Ioi 0, r ^ 2 • ∫ (n : Dir), ‖A.indicator φ (-(r • ↑n))‖ ^ 2 ∂𝕊
  have sub : I ⊆ Ioi 0 := fun k hk => (mem k hk).1
  have := h.continuous_response hφ
  --> this : Continuous (ρ.response φ)
  rw [← sqrt_sq (mul_nonneg S₀ hb.nonneg)]
  --> ⊢ NormLe (volume.restrict I) (fun k => ↑k ^ p * ρ.response φ k) √((S * b) ^ 2)
  refine .of_sq_le (by fun_prop) ((hi.mono_set sub).const_mul (S ^ 2 * (4 * π)))
    (ae_restrict_of_forall_mem hI fun k hk => ?_) ?_
  --> k : ℝ;  hk : k ∈ I
  --> ⊢ ‖↑k ^ p * ρ.response φ k‖ ^ 2 ≤ S ^ 2 * (4 * π) * k ^ 2 • ∫ (n : Dir), ‖A.indicator φ (-(k • ↑n))‖ ^ 2 ∂𝕊
  · obtain ⟨k₀, inside⟩ := mem k hk
    --> k₀ : 0 < k;  inside : ∀ (x : Space), ‖x‖ = k → x ∈ A
    have c : Continuous fun n : Dir => φ (-k • n) := by fun_prop
    have key := (hS (k • Dir.up)).norm_integral_le
      ⟨c.memLp_of_hasCompactSupport (.of_compactSpace _), le_rfl⟩
    --> key : ‖∫ (x : Dir), ρ (↑x) (k • ↑Dir.up) * φ (-k • ↑x) ∂𝕊‖ ≤ S * ‖k • ↑Dir.up‖ ^ p' * √(∫ (x : Dir), ‖φ (-k • ↑x)‖ ^ 2 ∂𝕊)
    simp only [← neg_smul, indicator_of_mem
      (inside _ ((Dir.norm_smul _ (-k)).trans ((abs_neg k).trans (abs_of_pos k₀))))]
    --> ⊢ ‖↑k ^ p * ρ.response φ k‖ ^ 2 ≤ S ^ 2 * (4 * π) * k ^ 2 • ∫ (n : Dir), ‖φ (-k • ↑n)‖ ^ 2 ∂𝕊
    grw [Charge.response, norm_mul, norm_mul, key]
    --> ⊢ (‖↑k ^ p‖ * (‖↑√(4 * π)‖ * (S * ‖k • ↑Dir.up‖ ^ p' * √(∫ (x : Dir), ‖φ (-k • ↑x)‖ ^ 2 ∂𝕊)))) ^ 2 ≤ …
    simp only [mul_pow, norm_pow, Complex.norm_real, norm_eq_abs, sq_abs, Dir.norm_smul,
      abs_of_pos k₀]
    --> ⊢ (k ^ p) ^ 2 * (√(4 * π) ^ 2 * (S ^ 2 * (k ^ p') ^ 2 * … ^ 2)) ≤ S ^ 2 * (4 * π) * k ^ 2 • ∫ (x : Dir), ‖φ (-k • ↑x)‖ ^ 2 ∂𝕊
    rw [sq_sqrt (by positivity), sq_sqrt (by positivity), smul_eq_mul,
      show k ^ 2 = (k ^ (p + p')) ^ 2 by rw [hp, pow_one]]
    --> ⊢ (k ^ p) ^ 2 * (4 * π * (S ^ 2 * (k ^ p') ^ 2 * ∫ (x : Dir), ‖φ (-k • ↑x)‖ ^ 2 ∂𝕊)) ≤ S ^ 2 * (4 * π) * ((k ^ (p + p')) ^ 2 * ∫ (x : Dir), ‖φ (-k • ↑x)‖ ^ 2 ∂𝕊)
    exact le_of_eq (by ring)
  --> ⊢ ∫ (x : ℝ) in I, S ^ 2 * (4 * π) * x ^ 2 • ∫ (n : Dir), ‖A.indicator φ (-(x • ↑n))‖ ^ 2 ∂𝕊 ≤ (S * b) ^ 2
  · grw [integral_const_mul,
      setIntegral_mono_set hi (.of_forall fun _ => by positivity) sub.eventuallyLE, mul_pow,
      ← hb.integral_le, polar, smul_eq_mul, mul_assoc]

end IsCharge

section

variable {N Δ ℓ x : ℝ}

/-- A bound on a charge (`p = 0`), or on its slope (`p = 1`). -/
theorem _root_.Jellium.Dipoles.IsCharge.normLe_of_nodes {ρ : Dipoles.Charge} {κ C : ℝ} {p : ℕ}
    (h : Dipoles.IsCharge κ C ρ) (h₀ : ∀ n, ρ n 0 = 0) (hp : p < 2) (hΔ : 0 < Δ) (hℓ : 2 ≤ ℓ)
    (h₁ : hiddenShare κ Δ ℓ < 1) (hC : C / κ ^ p ≤ N * exp ℓ)
    (hN : ∀ j, NormLe heightMeasure (ρ.profile (midNode Δ j)) (N * midNode Δ j ^ p)) (q : Space) :
    NormLe 𝕊 (ρ · q) (N / (1 - hiddenShare κ Δ ℓ) * ‖q‖ ^ p) := by
  obtain ⟨ω, hω⟩ := exists_dir q
  --> ω : Dir;  hω : ‖q‖ • ↑ω = q
  have hm (q) : Measurable fun n : Dir => ρ n q := (h.bdd.comp fun n : Dir => (n.1, q)).1
  have N₀ := nonneg_of_mul_nonneg_left (hN 0).nonneg (pow_pos (midNode_pos hΔ 0) p)
  --> N₀ : 0 ≤ N
  have C₀ := (norm_nonneg _).trans ((h.tube 0).norm_le 0)
  --> C₀ : 0 ≤ C
  have := sub_pos.2 h₁
  --> this : 0 < 1 - hiddenShare κ Δ ℓ
  refine .of_dual
    (.of_bound (hm q).aestronglyMeasurable C (.of_forall fun _ => (h.tube _).norm_le q))
    (by positivity) fun b hb => ?_
  --> b : ℝ;  hb : NormLe 𝕊 (fun x => ρ (↑x) q) b
  --> ⊢ ‖∫ (x : Dir), (starRingEnd ℂ) (ρ (↑x) q) * ρ (↑x) q ∂𝕊‖ ≤ b * (N / (1 - hiddenShare κ Δ ℓ) * ‖q‖ ^ p)
  have b₀ := hb.nonneg
  -- A norm isn't analytic, so we use the inner product with the charge at `q` itself.
  --> b₀ : 0 ≤ b
  have strip := Strip.inner h.pos (fun n : Dir => (h.tube n).ray ω) hb.conjugate
    (.of_bound aestronglyMeasurable_const (.of_forall fun _ => (Complex.norm_of_nonneg C₀).le))
    fun _ => (Complex.continuous_conj.measurable.comp (hm _)).mul (hm _)
  --> strip : Strip κ (fun x => b * C) fun k => ∫ (x : Dir), (starRingEnd ℂ) (ρ (↑x) q) * ρ (↑x) (k • ↑ω) ∂𝕊
  have key := strip.norm_le_mul_pow (N := b * (N / (1 - hiddenShare κ Δ ℓ)))
    (by simp [h₀]) hp ?_ hΔ hℓ h₁ (fun j x hx => ?_) ‖q‖
  --> key : ‖∫ (x : Dir), (starRingEnd ℂ) (ρ (↑x) q) * ρ (↑x) (‖q‖ • ↑ω) ∂𝕊‖ ≤ |‖q‖| ^ p * (b * (N / (1 - hiddenShare κ Δ ℓ)))
  · rw [hω, abs_norm] at key
    --> key : ‖∫ (x : Dir), (starRingEnd ℂ) (ρ (↑x) q) * ρ (↑x) q ∂𝕊‖ ≤ ‖q‖ ^ p * (b * (N / (1 - hiddenShare κ Δ ℓ)))
    linarith
  --> ⊢ b * C / κ ^ p ≤ b * (N / (1 - hiddenShare κ Δ ℓ)) * rexp ℓ
  · linear_combination b * hC +
      b * exp ℓ * le_div_self N₀ this (sub_le_self _ (by unfold hiddenShare; /-> ⊢ 0 ≤ (π * Δ * ℓ / (16 * κ)) ^ 2 * rexp 2 -/ positivity))
  --> j : ℕ;  x : ℝ;  hx : |x| = midNode Δ j
  --> ⊢ ‖∫ (x_1 : Dir), (starRingEnd ℂ) (ρ (↑x_1) q) * ρ (↑x_1) (x • ↑ω) ∂𝕊‖ ≤ |x| ^ p * ((1 - hiddenShare κ Δ ℓ) * (b * (N / (1 - hiddenShare κ Δ ℓ))))
  obtain ⟨ω', hω'⟩ := exists_dir (x • ω.1)
  --> ω' : Dir;  hω' : ‖x • ↑ω‖ • ↑ω' = x • ↑ω
  rw [ω.norm_smul, hx] at hω'
  --> hω' : midNode Δ j • ↑ω' = x • ↑ω
  simp only [← hω', h.eq_profile, hx]
  --> ⊢ ‖∫ (x : Dir), (starRingEnd ℂ) (ρ (↑x) q) * ρ.profile (midNode Δ j) ⟪↑ω', ↑x⟫ ∂𝕊‖ ≤ midNode Δ j ^ p * …
  exact (hb.conjugate.norm_integral_le ((hN j).comp ω'.measurePreserving_inner)).trans_eq (by field)

end

end Jellium.TwoSided

end

end Jellium.Upper.TwoSided.Coherent.Responses

section Jellium.Upper.TwoSided.Coherent.ThreePoint

/-!
# A dipole and a point

A point gives no kick, so its correlation with a dipole needs the sea in the field of that dipole
alone. It is the transition density, less the exchange hole. Two points give the exchange energy of
the free seas.

These facts are `spinConnected_point` and `coupling_points`.
-/

open MeasureTheory Real Metric Jellium.Kick Jellium.Math Jellium.Dipoles
open scoped Shortcuts ComplexInnerProductSpace

noncomputable section

namespace Jellium.TwoSided

/-- The exchange hole of a dipole with the kick `u` and the dressed holes `h` and `h'`. -/
def exchangeHole (kF : Fermi) (u : Space → ℂ) (h h' : Orbital) (t : Space) : ℂ :=
  u t * (⟪fermiVec kF t, h⟫ * ⟪fermiVec kF t, h'⟫)

/-- The change of the density at `t` that accompanies the dipole `A`. -/
def pointField (seas : ℕ → Fermi) (J : ℕ → Space → ℝ) (A : Dipole) (t : Space) : ℂ :=
  let u (s : ℕ) := dipoleKick (J s) A
  ownEntry (seas 0) J A *
      (transitionDensity (seas 0) (u 0) t + transitionDensity (seas 1) (u 1) t) -
    exchangeHole (seas 0) (u 0) (seaInverse (seas 0) (u 0) (freeHole (seas 0) A.1))
      (seaInverse (seas 0) (u 0) (freeHole (seas 0) A.2)) t

variable {kF : Fermi} {seas : ℕ → Fermi} {τ : ℕ} {J : ℕ → Space → ℝ} {A : Dipole} {u f : Space → ℂ}
  {h h' : Orbital} {a b d s g δ ε : ℝ}

theorem noise_point (C : Space → ℝ) (A : Dipole) (t : Space) :
    noise C A (t, t) = 0 ∧ noise C (t, t) A = 0 := by
  simp [noise]

theorem coherent_point (t : Space) :
    coherent seas J τ A (t, t) = 0 ∧ coherent seas J τ (t, t) A = 0 := by
  simp [coherent, damped, dipoleKick_point, noise_point, seaDet_one]

/-- The correlation, by the spin of the first dipole. -/
theorem connected_eq_sum (A B : Dipole) :
    connected J A B = ∑ σ ∈ .range Numerics.up_spins,
      (spinConnected (seasOf σ) J 0 A B + spinConnected (seasOf σ) J 1 A B) :=
  sum_spin_pairs (fun σ τ => spinConnected (seasOf σ) J τ A B) fun σ h => by
    --> ⊢ spinConnected (seasOf σ) J 1 A B = 0
    simp [spinConnected, upAndDown, meteredConnected, damped, kickedGamma₁, kickedGamma₂,
      h, seaMoment_empty]

theorem connected_points (r : Space) :
    connected J (r, r) (0, 0) = ∑ σ ∈ .range Numerics.up_spins,
      -(fermiKernel 1 0 ^ 2 : ℂ)⁻¹ * (fermiKernel (seasOf σ 0) r ^ 2 : ℝ) := by
  simp [connected_eq_sum, spinConnected, upAndDown, meteredConnected, damped, kickedGamma₁,
    kickedGamma₂, dipoleKick_point, noise_point, seaDet_one, seaMoment_one, Matrix.det_fin_two,
    fermiKernel_neg, sq, div_eq_inv_mul]

/-- The exchange energy of the free seas. -/
theorem coupling_points :
    coupling (fun _ _ => 1) (fun _ _ => 1) (onShells (connected J) 0 0) =
      (-9 * π * ∑ σ ∈ .range Numerics.up_spins, (seasOf σ 0 : ℝ) ^ 4 : ℝ) := by
  have le (k r) : ‖((fermiKernel k r ^ 2 : ℝ) : ℂ)‖ ≤ fermiKernel k 0 ^ 2 := by
    grw [Complex.norm_real, norm_pow, norm_eq_abs, abs_fermiKernel_le]
  have hole (k) : IsFamily fun (_ : Space × Space) r => (fermiKernel k r ^ 2 : ℝ) :=
    ⟨⟨by fun_prop, _, fun _ => le ..⟩, _, fun _ => ⟨(integrable_fermiKernel_sq k).ofReal, le_rfl⟩⟩
  --> hole : ∀ (k : ℝ), IsFamily fun x r => ↑(fermiKernel k r ^ 2)
  have coulomb (k : Fermi) := (integral_coulombHat_mul_hat ((hole k).integrable 0) (le k)).2.2
  --> coulomb : ∀ (k : Fermi), ∫ (q : Space), ↑(coulombHat q) * hat (fun r => ↑(fermiKernel (↑k) r ^ 2)) q = ↑((2 * π) ^ 3) * ∫ (r : Space), ↑(fermiKernel (↑k) r ^ 2) / ↑‖r‖
  have free (k : Fermi) := integral_freeDensityMatrix_sq_div k.nonneg
  --> free : ∀ (k : Fermi), ∫ (r : Space), ‖freeDensityMatrix (↑k) r‖ ^ 2 / ‖r‖ = ↑k ^ 4 / (4 * π ^ 3)
  simp only [← ofReal_fermiKernel, Complex.norm_real, norm_eq_abs, sq_abs] at free
  --> free : ∀ (k : Fermi), ∫ (r : Space), fermiKernel (↑k) r ^ 2 / ‖r‖ = ↑k ^ 4 / (4 * π ^ 3)
  simp only [← Complex.ofReal_div, integral_complex_ofReal, free] at coulomb
  --> coulomb : ∀ (k : Fermi), … = ↑((2 * π) ^ 3) * ↑(↑k ^ 4 / (4 * π ^ 3))
  rw [show onShells (connected J) 0 0 = fun _ r => connected J (r, r) (0, 0) by
    ext; /-> x✝¹ : Space × Space;  x✝ : Space  ⊢ onShells (connected J) 0 0 x✝¹ x✝ = connected J (x✝, x✝) (0, 0) -/ simp [onShells, centred]]
  --> ⊢ (coupling (fun x x_1 => 1) (fun x x_1 => 1) fun x r => connected J (r, r) (0, 0)) = …
  simp only [connected_points, ← Finset.mul_sum]
  --> ⊢ (coupling (fun x x_1 => 1) (fun x x_1 => 1) fun x r => -(↑(fermiKernel 1 0) ^ 2)⁻¹ * ∑ i ∈ Finset.range Numerics.up_spins, ↑(fermiKernel (↑(seasOf i 0)) r ^ 2)) = …
  rw [coupling_mul, coupling_sum (.const 1) (.const 1) fun _ => hole _]
  --> ⊢ (-(↑(fermiKernel 1 0) ^ 2)⁻¹ * ∑ i ∈ Finset.range Numerics.up_spins, coupling (fun x x_1 => 1) (fun x x_1 => 1) fun x r => …) = …
  simp only [coupling, interaction, mul_one, coulomb, integral_const, probReal_univ, one_smul,
    fermiKernel_zero zero_le_one, Finset.mul_sum, Complex.ofReal_sum]
  --> ⊢ ∑ i ∈ Finset.range Numerics.up_spins, -(↑(1 ^ 3 / (6 * π ^ 2)) ^ 2)⁻¹ * (↑((2 * π) ^ 3)⁻¹ * (↑((2 * π) ^ 3) * ↑(↑(seasOf i 0) ^ 4 / (4 * π ^ 3)))) = ∑ i ∈ Finset.range Numerics.up_spins, ↑(-9 * π * ↑(seasOf i 0) ^ 4)
  exact Finset.sum_congr rfl fun _ _ => by push_cast; /-> x✝¹ : ℕ;  x✝ : x✝¹ ∈ Finset.range Numerics.up_spins  ⊢ -((1 ^ 3 / (6 * ↑π ^ 2)) ^ 2)⁻¹ * (((2 * ↑π) ^ 3)⁻¹ * ((2 * ↑π) ^ 3 * (↑↑(seasOf x✝¹ 0) ^ 4 / (4 * ↑π ^ 3)))) = -9 * ↑π * ↑↑(seasOf x✝¹ 0) ^ 4 -/ field

/-- A dipole of length 0 measures the density. -/
theorem spinConnected_point (hu : ∀ s < 2, IsWeakKick (seas s) (dipoleKick (J s) (upright d)))
    (t : Space) :
    spinConnected seas J 0 (upright d) (t, t) + spinConnected seas J 1 (upright d) (t, t) =
      ownDet seas J d / fermiKernel 1 0 * pointField seas J (upright d) t := by
  have h₀ := hu 0 two_pos
  --> h₀ : IsWeakKick (↑(seas 0)) (dipoleKick (J 0) (upright d))
  have row (kF u y) : green kF u t y =
      (√(fermiKernel 1 0) : ℂ)⁻¹ * ⟪fermiVec kF t, seaInverse kF u (freeHole kF y)⟫ := by
    rw [green, freeHole, smul_pairing, pairing_fermiVec]
  have kick (s) : cis (J s (t - (upright d).1) - J s (t - (upright d).2)) =
      dipoleKick (J s) (upright d) t := rfl
  simp (disch := decide) only [spinConnected, upAndDown, meteredConnected, damped, kickedGamma₁,
    kickedGamma₂, dipoleKick_point, noise_point, seaDet_one, bySpins, ite_eq_left, ite_eq_right,
    mul_one, seaMoment_one, seaMoment_eq_det_green h₀, seaMoment_eq_det_green (hu 1 one_lt_two),
    Matrix.det_fin_two, Matrix.det_fin_one, Matrix.of_apply, Matrix.cons_val, kick, sub_self, row,
    freeHole.eq_1 _ t, green_comm h₀ (upright d).1 t, map_smul, inner_smul_right, neg_zero,
    zero_div, exp_zero, pointField, ownDet, meanKick, ownEntry, transitionDensity, exchangeHole]
  obtain ⟨r, hr, e⟩ : ∃ r > 0, fermiKernel 1 0 = r ^ 2 :=
    ⟨_, sqrt_pos.2 fermiKernel_one_pos, (sq_sqrt fermiKernel_one_pos.le).symm⟩
  rw [e, sqrt_sq hr.le]
  push_cast
  field [Complex.ofReal_ne_zero.2 hr.ne']

/-- An orbital of the sea is nowhere denser than the sea, which bounds a product of two in `L²`. -/
theorem normLe_exchangeHole (hu : IsKick u) (ha : ‖h‖ ≤ a) (hb : ‖h'‖ ≤ b) :
    NormLe volume (exchangeHole kF u h h') (√(fermiKernel 1 0) * a * b) := by
  have e := toFun_fermiProj kF h'
  --> e : ((fermiProj ↑kF) h').toFun =ᵐ[volume] fun x => ⟪fermiVec (↑kF) x, h'⟫
  have value : NormLe volume (⟪fermiVec kF ·, h'⟫) b := ⟨(fermiProj kF h').memLp.ae_eq e, by
    --> ⊢ √(∫ (x : Space), ‖⟪fermiVec (↑kF) x, h'⟫‖ ^ 2) ≤ b
    refine le_of_eq_of_le ?_ (norm_fermiProj_apply_le (kF := kF) hb)
    --> ⊢ √(∫ (x : Space), ‖⟪fermiVec (↑kF) x, h'⟫‖ ^ 2) = ‖(fermiProj ↑kF) h'‖
    rw [← sqrt_sq (norm_nonneg (fermiProj kF h')), Orbital.norm_sq_eq]
    --> ⊢ √(∫ (x : Space), ‖⟪fermiVec (↑kF) x, h'⟫‖ ^ 2) = √(∫ (t : Space), ‖((fermiProj ↑kF) h').toFun t‖ ^ 2)
    exact congrArg _ (integral_congr_ae (e.symm.fun_comp (‖·‖ ^ 2)))⟩
  refine value.of_le
    (hu.memLp.aestronglyMeasurable.fun_mul (Continuous.aestronglyMeasurable (by fun_prop)))
    (mul_nonneg (sqrt_nonneg _) ((norm_nonneg _).trans ha)) fun t => ?_
  --> t : Space  ⊢ ‖exchangeHole kF u h h' t‖ ≤ √(fermiKernel 1 0) * a * ‖⟪fermiVec (↑kF) t, h'⟫‖
  grw [exchangeHole, norm_mul, norm_mul, hu.norm_eq, one_mul, norm_inner_le_norm _ h,
    norm_fermiVec_le, ha]

/-- The error of the entry, and that of the exchange hole. -/
theorem AreDressed.errors (H : AreDressed kF u A h h' g δ ε) (hu : IsGentle kF u s) (hs : s < 1) :
    let κ := 1 / √(1 - s ^ 2)
    ‖green kF u A.1 A.2 - g‖ ≤ κ * (ε + ε + ε * ε) + ε ∧
    NormLe volume (fun t => exchangeHole kF u (seaInverse kF u (freeHole kF A.1))
        (seaInverse kF u (freeHole kF A.2)) t - exchangeHole kF u h h' t)
      (√(fermiKernel 1 0) * (κ ^ 2 * (ε + ε + ε * ε))) := by
  intro κ
  --> κ : ℝ
  --> ⊢ ‖green (↑kF) u A.1 A.2 - ↑g‖ ≤ κ * (ε + ε + ε * ε) + ε ∧ NormLe volume (fun t => exchangeHole kF u ((seaInverse (↑kF) u) (freeHole (↑kF) A.1)) ((seaInverse (↑kF) u) (freeHole (↑kF) A.2)) t - exchangeHole kF u h h' t) (√(fermiKernel 1 0) * (κ ^ 2 * (ε + ε + ε * ε)))
  have inverse {v a} (h : ‖v‖ ≤ a) : ‖seaInverse kF u v‖ ≤ κ * a :=
    (seaInverse kF u).le_of_opNorm_le_of_le (norm_seaInverse_le hu.1 hu.norm_excitation_le hs) h
  refine ⟨(norm_sub_le_norm_sub_add_norm_sub ..).trans (add_le_add
      (hu.norm_green_alone le_rfl hs H.near.1.1 H.near.2.1 H.solve.1 H.solve.2) H.entry),
    (((normLe_exchangeHole (kF := kF) hu.1.1 (inverse ((norm_sub_rev _ _).trans_le H.solve.1))
      (inverse (norm_add_le_of_le H.solve.2 (norm_freeHole_le (kF := kF) A.2)))).sub
      (normLe_exchangeHole (kF := kF) hu.1.1 (inverse (norm_freeHole_le (kF := kF) A.1))
        (inverse H.solve.2))).congr fun t => ?_).mono (le_of_eq (by ring))⟩
  --> t : Space
  --> ⊢ exchangeHole kF u ((seaInverse (↑kF) u) (freeHole (↑kF) A.1 - (toeplitz (↑kF) u) h)) ((seaInverse (↑kF) u) ((toeplitz (↑kF) u) h' - freeHole (↑kF) A.2 + freeHole (↑kF) A.2)) t - exchangeHole kF u … ((seaInverse (↑kF) u) ((toeplitz (↑kF) u) h' - freeHole (↑kF) A.2)) t = exchangeHole kF u ((seaInverse (↑kF) u) (freeHole (↑kF) A.1)) … t - exchangeHole kF u h h' t
  simp only [exchangeHole, sub_add_cancel, map_sub, seaInverse_toeplitz hu.1, inner_sub_right]
  ring

/-- The energy of a charge and a point, whose correlation is a sum of terms `z Φ`. Within a ball,
`z f` approximates each with the error `ε`. Outside it, the correlation has the norm `T`. -/
theorem _root_.Jellium.Dipoles.IsCharge.norm_point_sub_le {ι : Type} [Fintype ι] {ρ : Charge}
    {κ C R X T : ℝ} {z : ι → ℂ} {ε : ι → ℝ} {Φ f : ι → Space → ℂ} {F : Space × Space → Space → ℂ}
    (hρ : IsCharge κ C ρ) (hF : IsFamily F) (hf : ∀ i, IsWindowed (f i))
    (hΦ : ∀ (n n' : Dir) r, F (n, n') r = ∑ i, z i * Φ i (axisFrame n (-r)))
    (near : ∀ i, NormLe volume (fun t => z i * ((ball 0 R).indicator (Φ i) t - f i t)) (ε i))
    (far : ∀ n n' : Dir, NormLe (volume.restrict (ball 0 R)ᶜ) (F (n, n')) T)
    (ha : Reach ρ (fun _ _ => 1) 0 a) (hb : Reach ρ (fun _ _ => 1) X b) (hX : X ≤ R) :
    ‖coupling ρ (fun _ _ => 1) F - ∑ i, z i * (√8 * ∫ k in .Ioi 0, ρ.response (unitHat (f i)) k)‖ ≤
      a * ∑ i, ε i + b * T := by
  have outside := (measurableSet_ball (x := (0 : Space)) (ε := R)).compl
  --> outside : MeasurableSet (ball 0 R)ᶜ
  have each (i) := ((hf i).isFamily.comp (Prod.fst : Space × Space → _)).mul (.const (z i))
  --> each : ∀ (i : ι), IsFamily fun x r => z i * f i ((axisFrame x.1) (-r))
  have model := IsFamily.sum (s := .univ) fun i _ => each i
  --> model : IsFamily fun x r => ∑ i, z i * f i ((axisFrame x.1) (-r))
  have tail := hF.mul (isBdd_indicator outside)
  --> tail : IsFamily fun x r => (ball 0 R)ᶜ.indicator (fun x => 1) r * F x r
  have one : Charge.Bdd fun _ _ => 1 := .const 1
  --> one : Charge.Bdd fun x x_1 => 1
  refine le_of_eq_of_le ?_ (norm_add_le_of_le
    (ha ((hF.sub model).sub tail) (fun n n' => ?_) fun _ r h => (h.not_ge (norm_nonneg r)).elim)
    (hb tail (fun n n' => ?_) fun _ r h => ?_))
  --> ⊢ … = ‖(coupling ρ (fun x x_1 => 1) fun x r => F x r - ∑ i, z i * f i ((axisFrame x.1) (-r)) - (ball 0 R)ᶜ.indicator (fun x => 1) r * F x r) + coupling ρ (fun x x_1 => 1) fun x r => (ball 0 R)ᶜ.indicator (fun x => 1) r * F x r‖
  · rw [coupling_sub hρ.bdd one (hF.sub model) tail, sub_add_cancel,
      coupling_sub hρ.bdd one hF model, coupling_sum hρ.bdd one each]
    --> ⊢ … = ‖coupling ρ (fun x x_1 => 1) F - ∑ i, coupling ρ (fun x x_1 => 1) fun x r => z i * f i ((axisFrame x.1) (-r))‖
    simp only [coupling_mul, hρ.coupling_point (hf _)]
  --> n n' : Dir
  --> ⊢ NormLe volume (fun r => F (↑n, ↑n') r - ∑ i, z i * f i ((axisFrame (↑n, ↑n').1) (-r)) - (ball 0 R)ᶜ.indicator (fun x => 1) r * F (↑n, ↑n') r) (∑ i, ε i)
  · refine ((NormLe.sum fun i _ => near i).comp
      ((axisFrame n).measurePreserving.comp (Measure.measurePreserving_neg volume))).congr
      fun r => ?_
    --> r : Space
    --> ⊢ ∑ i, z i * ((ball 0 R).indicator (Φ i) ((⇑(axisFrame ↑n) ∘ Neg.neg) r) - f i ((⇑(axisFrame ↑n) ∘ Neg.neg) r)) = …
    by_cases h : ‖r‖ < R <;> simp [hΦ, h, mul_sub]
  --> n n' : Dir  ⊢ NormLe volume (fun r => (ball 0 R)ᶜ.indicator (fun x => 1) r * F (↑n, ↑n') r) T
  · exact ((NormLe.indicator_iff outside).2 (far n n')).congr fun r => by simp [Set.indicator]
  --> x✝ : Space × Space;  r : Space;  h : ‖r‖ < X  ⊢ (ball 0 R)ᶜ.indicator (fun x => 1) r * F x✝ r = 0
  · simp [h.trans_le hX]

end Jellium.TwoSided

end

end Jellium.Upper.TwoSided.Coherent.ThreePoint

section Jellium.Upper.TwoSided.Coherent.Curves

/-!
# Tabulated functions of a wave number

Within a band, such a function is close in `L²` to an analytic one, whose values at the nodes of
Gauss's rule are close to a table. Beyond the band it is small.

We call it a *curve*. The results are `IsCurve.integral` and `IsCurve.integral_mul`.

## The folder

We bound all of the Coulomb energy that needs no grid of angles (`Energy`).

* If one of the two dipoles is a point, we need only the density that the other one induces
  (`ThreePoint`, `Tables`).
* The *coherent* part is a positive kernel in the two dipoles (`Variance`), and any larger kernel
  has a larger energy. `Sectors` and `Majorant` find one. It consists of the exchange of a single
  quantum, and of terms with a short range, which are left to the grid.
* If that quantum is a particle–hole pair, the kernel is nearly a sum of overlaps of functions
  (`Poses`, `Window`, and the folder `Wake`). Their energies are integrals over one wave number
  (`Responses`), which we take from tables (`Members`, `Curves`). `Noise` treats a quantum of the
  meter.
* What is left over is an inner product of small vectors (`Math/Analysis/SchurMultiplier`). Its
  energy is small, because the charges are neutral (`Flat`, `Math/Approximation/Sampling`).
-/

open MeasureTheory Real Finset Numerics Jellium.Math Jellium.TwoSided.Sea
open scoped Shortcuts ComplexConjugate

noncomputable section

namespace Jellium.TwoSided

/-- The square root of a weight of rule `q`, on its band. -/
def rootWeight (q j : ℕ) : ℝ := √(up_extent q * up_half_weight q j)

/-- For the rule `q`, the table `u` has `s` times the roots of the weights, within `a`. On the
Bernstein ellipse `η`, an approximation of `s` grows like a polynomial of degree `B` and size `M`.
Beyond the band, `k s` has norm at most `e`. -/
structure IsCurve (q : ℕ) (η B : ℝ) (s : ℝ → ℂ) (u : ℕ → ℝ) (M a e : ℝ) : Prop where
  inner : ∃ (t : ℝ → ℂ) (ε δ : ℝ), ε + δ = a ∧ Continuous t ∧ (∀ k, t (-k) = t k) ∧
    HasExpType η B M (fun θ => t (up_extent q * cos θ)) ∧
    NormLe (volume.restrict (.Ioo 0 (up_extent q))) (fun k => s k - t k) ε ∧
    NormLe .count (fun j : Fin (up_half_size q) => rootWeight q j * t (up_half_radius q j) - u j) δ
  outer : NormLe (volume.restrict (.Ici (up_extent q))) (fun k => k * s k) e

/-- The square root of the error of the rule, for a product of two curves of size one. -/
def curveAlias (q : ℕ) (η B : ℝ) : ℝ := √(up_extent q / (4 * π) * up_half_error q η (B + B))

/-- The error of the inner product of two curves, within the band. -/
def curveError (q : ℕ) (η B : ℝ) (u u' : ℕ → ℝ) (M M' a a' : ℝ) : ℝ :=
  a * √(∑ j ∈ range (up_half_size q), u' j ^ 2) + √(∑ j ∈ range (up_half_size q), u j ^ 2) * a' +
    (a + M * curveAlias q η B) * (a' + M' * curveAlias q η B)

variable {q n : ℕ} {η B M M' a a' e e' : ℝ} {s s' : ℝ → ℂ} {u u' : ℕ → ℝ}

theorem normLe_count {f : ℕ → ℂ} (h : ∀ j < n, ‖f j‖ ^ 2 ≤ u j) :
    NormLe .count (fun j : Fin n => f j) √(∑ j ∈ range n, u j) :=
  .of_sq_le .of_discrete .of_finite (.of_forall fun j => h j j.2)
    (by rw [integral_count, sum_range])

/-- The error of the rule on the band. -/
theorem _root_.Jellium.TwoSided.Sea.IsHalfRule.norm_band_sub_le (h : IsHalfRule q) (hB : 0 ≤ B)
    (hc : Continuous s) (even : ∀ k, s (-k) = s k)
    (hg : HasExpType η B M fun θ => s (up_extent q * cos θ)) :
    ‖(∫ k in .Ioo 0 (up_extent q), s k) -
        ∑ j ∈ range (up_half_size q), (rootWeight q j ^ 2 : ℝ) * s (up_half_radius q j)‖ ≤
      M * (up_extent q / (4 * π) * up_half_error q η B) := by
  have hK := h.extent_pos
  --> hK : 0 < up_extent q
  have line : up_extent q * ∫ t in -1..1, s (up_extent q * cos (arccos t)) =
      2 * ∫ k in .Ioo 0 (up_extent q), s k := by
    rw [intervalIntegral.integral_congr (g := fun t => s (up_extent q * t)) fun t ht => by
        --> t : ℝ;  ht : t ∈ Set.uIcc (-1) 1
        --> ⊢ s (up_extent q * cos (arccos t)) = (fun t => s (up_extent q * t)) t
        rw [Set.uIcc_of_le (by simp)] at ht; /-> ht : t ∈ Set.Icc (-1) 1 -/ simp only [cos_arccos ht.1 ht.2],
      ← Complex.real_smul, intervalIntegral.smul_integral_comp_mul_left,
      ← intervalIntegral.integral_add_adjacent_intervals (hc.intervalIntegrable _ (-0))
        (hc.intervalIntegrable ..),
      mul_neg, ← intervalIntegral.integral_comp_neg]
    --> ⊢ (∫ (x : ℝ) in 0..up_extent q * 1, s (-x)) + ∫ (x : ℝ) in -0..up_extent q * 1, s x = …
    simp [even, two_mul, intervalIntegral.integral_of_le hK.le, integral_Ioc_eq_integral_Ioo]
  rw [mul_left_comm]
  --> ⊢ … ≤ up_extent q / (4 * π) * (M * up_half_error q η B)
  refine le_of_eq_of_le (congrArg _ ?_) (norm_mul_le_of_le
    (Complex.norm_of_nonneg (by positivity)).le (h.norm_ruleDefect_le hg hB (by simp) (by simp)))
  --> ⊢ … = ↑(up_extent q / (4 * π)) * (2 * ↑π * ruleDefect q fun θ => s (up_extent q * cos θ))
  simp only [ruleDefect, mul_sub, mul_sum]
  --> ⊢ … = ↑(up_extent q / (4 * π)) * (2 * ↑π * ∫ (t : ℝ) in -1..1, s (up_extent q * cos (arccos t))) - ∑ i ∈ range (up_half_size q), ↑(up_extent q / (4 * π)) * (2 * ↑π * (↑(up_half_weight q i) * (s (up_extent q * cos (up_half_angle q i)) + s (up_extent q * cos (π - up_half_angle q i)))))
  refine congrArg₂ _ ?_ (sum_congr rfl fun j hj => ?_)
  --> ⊢ ∫ (k : ℝ) in Set.Ioo 0 (up_extent q), s k = …
  · linear_combination (norm := (push_cast; field)) -line / 2
  --> j : ℕ;  hj : j ∈ range (up_half_size q)
  --> ⊢ … = ↑(up_extent q / (4 * π)) * (2 * ↑π * (↑(up_half_weight q j) * (s (up_extent q * cos (up_half_angle q j)) + s (up_extent q * cos (π - up_half_angle q j)))))
  rw [mem_range] at hj
  --> hj : j < up_half_size q
  rw [cos_pi_sub, mul_neg, even, h.cos_angle hj, up_half_radius, rootWeight,
    sq_sqrt (mul_pos hK (h.weight_pos hj)).le]
  --> ⊢ ↑(up_extent q * up_half_weight q j) * s (up_extent q * up_half_node q j) = ↑(up_extent q / (4 * π)) * (2 * ↑π * (↑(up_half_weight q j) * (s (up_extent q * up_half_node q j) + s (up_extent q * up_half_node q j))))
  push_cast; /-> ⊢ ↑(up_extent q) * ↑(up_half_weight q j) * s (up_extent q * up_half_node q j) = ↑(up_extent q) / (4 * ↑π) * … -/ field

theorem integral_band_add {K : ℝ} (hK : 0 < K) (h : IntegrableOn s (.Ioo 0 K))
    (h' : IntegrableOn s (.Ici K)) :
    IntegrableOn s (.Ioi 0) ∧ ∫ k in .Ioi 0, s k = (∫ k in .Ioo 0 K, s k) + ∫ k in .Ici K, s k :=
  Set.Ioo_union_Ici_eq_Ioi hK ▸ ⟨h.union h', setIntegral_union (by grind) measurableSet_Ici h h'⟩

namespace IsCurve

theorem add (h : IsCurve q η B s u M a e) (h' : IsCurve q η B s' u' M' a' e') :
    IsCurve q η B (fun k => s k + s' k) (fun j => u j + u' j) (M + M') (a + a') (e + e') := by
  obtain ⟨⟨t, ε, δ, rfl, c, ev, g, near, table⟩, far⟩ := h
  --> far : NormLe (volume.restrict (Set.Ici (up_extent q))) (fun k => ↑k * s k) e;  t : ℝ → ℂ;  ε δ : ℝ
  --> c : Continuous t;  ev : ∀ (k : ℝ), t (-k) = t k
  --> g : HasExpType η B M fun θ => t (up_extent q * cos θ)
  --> near : NormLe (volume.restrict (Set.Ioo 0 (up_extent q))) (fun k => s k - t k) ε
  --> table : NormLe Measure.count (fun j => ↑(rootWeight q ↑j) * t (up_half_radius q ↑j) - ↑(u ↑j)) δ
  --> ⊢ IsCurve q η B (fun k => s k + s' k) (fun j => u j + u' j) (M + M') (ε + δ + a') (e + e')
  obtain ⟨⟨t', ε', δ', rfl, c', ev', g', near', table'⟩, far'⟩ := h'
  --> far' : NormLe (volume.restrict (Set.Ici (up_extent q))) (fun k => ↑k * s' k) e';  t' : ℝ → ℂ
  --> ε' δ' : ℝ;  c' : Continuous t';  ev' : ∀ (k : ℝ), t' (-k) = t' k
  --> g' : HasExpType η B M' fun θ => t' (up_extent q * cos θ)
  --> near' : NormLe (volume.restrict (Set.Ioo 0 (up_extent q))) (fun k => s' k - t' k) ε'
  --> table' : NormLe Measure.count (fun j => ↑(rootWeight q ↑j) * t' (up_half_radius q ↑j) - ↑(u' ↑j)) δ'
  --> ⊢ IsCurve q η B (fun k => s k + s' k) (fun j => u j + u' j) (M + M') (ε + δ + (ε' + δ')) (e + e')
  exact ⟨⟨_, _, _, add_add_add_comm .., c.fun_add c', by simp [ev, ev'], g.add g',
      (near.add near').congr fun _ => by ring,
      (table.add table').congr fun _ => by push_cast; /-> x✝ : Fin (up_half_size q)  ⊢ ↑(rootWeight q ↑x✝) * t (up_half_radius q ↑x✝) - ↑(u ↑x✝) + (↑(rootWeight q ↑x✝) * t' (up_half_radius q ↑x✝) - ↑(u' ↑x✝)) = ↑(rootWeight q ↑x✝) * (t (up_half_radius q ↑x✝) + t' (up_half_radius q ↑x✝)) - (↑(u ↑x✝) + ↑(u' ↑x✝)) -/ ring⟩,
    (far.add far').congr fun _ => by ring⟩

theorem const_mul (h : IsCurve q η B s u M a e) (w : ℝ) :
    IsCurve q η B (w * s ·) (w * u ·) (|w| * M) (|w| * a) (|w| * e) := by
  obtain ⟨⟨t, ε, δ, rfl, c, ev, g, near, table⟩, far⟩ := h
  --> far : NormLe (volume.restrict (Set.Ici (up_extent q))) (fun k => ↑k * s k) e;  t : ℝ → ℂ;  ε δ : ℝ
  --> c : Continuous t;  ev : ∀ (k : ℝ), t (-k) = t k
  --> g : HasExpType η B M fun θ => t (up_extent q * cos θ)
  --> near : NormLe (volume.restrict (Set.Ioo 0 (up_extent q))) (fun k => s k - t k) ε
  --> table : NormLe Measure.count (fun j => ↑(rootWeight q ↑j) * t (up_half_radius q ↑j) - ↑(u ↑j)) δ
  --> ⊢ IsCurve q η B (fun x => ↑w * s x) (fun x => w * u x) (|w| * M) (|w| * (ε + δ)) (|w| * e)
  have hw := (Complex.norm_real w).le
  --> hw : ‖↑w‖ ≤ ‖w‖
  exact ⟨⟨_, _, _, (mul_add ..).symm, c.const_mul w, by simp [ev], g.real_mul w,
      (near.const_mul hw).congr fun _ => by ring,
      (table.const_mul hw).congr fun _ => by push_cast; /-> x✝ : Fin (up_half_size q)  ⊢ ↑w * (↑(rootWeight q ↑x✝) * t (up_half_radius q ↑x✝) - ↑(u ↑x✝)) = ↑(rootWeight q ↑x✝) * (↑w * t (up_half_radius q ↑x✝)) - ↑w * ↑(u ↑x✝) -/ ring⟩,
    (far.const_mul hw).congr fun _ => by ring⟩

/-- The indicator function of the band is a curve. -/
theorem band (hη : 0 < η) (hB : 0 ≤ B) :
    IsCurve q η B (fun k => if k < up_extent q then 1 else 0) (rootWeight q) 1 0 0 := by
  have zero {f : ℝ → ℂ} {I} (hI : MeasurableSet I) (h : ∀ k ∈ I, f k = 0) :
      NormLe (volume.restrict I) f 0 :=
    (NormLe.indicator_iff hI).1
      (NormLe.zero.congr fun k => (Set.indicator_apply_eq_zero.2 (h k)).symm)
  exact ⟨⟨fun _ => 1, 0, 0, add_zero 0, continuous_const, fun _ => rfl,
      (HasExpType.const hη norm_one.le).mono hB le_rfl,
      zero measurableSet_Ioo fun k h => by simp [h.2], NormLe.zero.congr (by simp)⟩,
    zero measurableSet_Ici fun k h => by simp [not_lt.2 h.out]⟩

theorem sum {s : ℕ → ℝ → ℂ} {u : ℕ → ℕ → ℝ} {M a e : ℕ → ℝ} (hη : 0 < η) (hB : 0 ≤ B)
    (h : ∀ i < n, IsCurve q η B (s i) (u i) (M i) (a i) (e i)) :
    IsCurve q η B (∑ i ∈ range n, s i ·) (∑ i ∈ range n, u i ·) (∑ i ∈ range n, M i)
      (∑ i ∈ range n, a i) (∑ i ∈ range n, e i) := by
  induction n with
  --> h : ∀ i < 0, IsCurve q η B (s i) (u i) (M i) (a i) (e i)
  --> ⊢ IsCurve q η B (fun x => ∑ i ∈ range 0, s i x) (fun x => ∑ i ∈ range 0, u i x) (∑ i ∈ range 0, M i) (∑ i ∈ range 0, a i) (∑ i ∈ range 0, e i)
  | zero => simpa using (band hη hB).const_mul 0
  | succ n ih =>
    --> ih : (∀ i < n, IsCurve q η B (s i) (u i) (M i) (a i) (e i)) → IsCurve q η B (fun x => ∑ i ∈ range n, s i x) (fun x => ∑ i ∈ range n, u i x) (∑ i ∈ range n, M i) (∑ i ∈ range n, a i) (∑ i ∈ range n, e i)
    --> h : ∀ i < n + 1, IsCurve q η B (s i) (u i) (M i) (a i) (e i)
    --> ⊢ IsCurve q η B (fun x => ∑ i ∈ range (n + 1), s i x) (fun x => ∑ i ∈ range (n + 1), u i x) (∑ i ∈ range (n + 1), M i) (∑ i ∈ range (n + 1), a i) (∑ i ∈ range (n + 1), e i)
    simpa only [sum_range_succ] using (ih fun i hi => h i (by omega)).add (h n n.lt_succ_self)

variable (h : IsCurve q η B s u M a e) (hq : IsHalfRule q) (hB : 0 ≤ B)
include h hq hB

/-- The inner product of two curves within the band, from their tables. We use the rule three times,
since the error also needs the two norms. -/
theorem within_band (h' : IsCurve q η B s' u' M' a' e') :
    IntegrableOn (fun k => s k * conj (s' k)) (.Ioo 0 (up_extent q)) ∧
    ‖(∫ k in .Ioo 0 (up_extent q), s k * conj (s' k)) -
        (∑ j ∈ range (up_half_size q), u j * u' j : ℝ)‖ ≤
      curveError q η B u u' M M' a a' := by
  obtain ⟨t, ε, δ, rfl, c, ev, g, near, table⟩ := h.1
  --> t : ℝ → ℂ;  ε δ : ℝ;  h : IsCurve q η B s u M (ε + δ) e;  c : Continuous t
  --> ev : ∀ (k : ℝ), t (-k) = t k;  g : HasExpType η B M fun θ => t (up_extent q * cos θ)
  --> near : NormLe (volume.restrict (Set.Ioo 0 (up_extent q))) (fun k => s k - t k) ε
  --> table : NormLe Measure.count (fun j => ↑(rootWeight q ↑j) * t (up_half_radius q ↑j) - ↑(u ↑j)) δ
  --> ⊢ … ∧ … ≤ curveError q η B u u' M M' (ε + δ) a'
  obtain ⟨t', ε', δ', rfl, c', ev', g', near', table'⟩ := h'.1
  --> t' : ℝ → ℂ;  ε' δ' : ℝ;  h' : IsCurve q η B s' u' M' (ε' + δ') e';  c' : Continuous t'
  --> ev' : ∀ (k : ℝ), t' (-k) = t' k;  g' : HasExpType η B M' fun θ => t' (up_extent q * cos θ)
  --> near' : NormLe (volume.restrict (Set.Ioo 0 (up_extent q))) (fun k => s' k - t' k) ε'
  --> table' : NormLe Measure.count (fun j => ↑(rootWeight q ↑j) * t' (up_half_radius q ↑j) - ↑(u' ↑j)) δ'
  --> ⊢ … ∧ … ≤ curveError q η B u u' M M' (ε + δ) (ε' + δ')
  have α₀ : 0 ≤ curveAlias q η B := sqrt_nonneg _
  have size (u : ℕ → ℝ) :=
    normLe_count (n := up_half_size q) (f := (u ·)) (u := (u · ^ 2)) fun _ _ => by simp
  -- Gauss's rule is accurate for the product of two analytic curves.
  --> size : ∀ (u : ℕ → ℝ), NormLe Measure.count (fun j => ↑(u ↑j)) √(∑ j ∈ range (up_half_size q), u j ^ 2)
  have rule {t t' : ℝ → ℂ} {M M'} (c : Continuous t) (c' : Continuous t') (ev : ∀ k, t (-k) = t k)
      (ev' : ∀ k, t' (-k) = t' k) (g : HasExpType η B M fun θ => t (up_extent q * cos θ))
      (g' : HasExpType η B M' fun θ => t' (up_extent q * cos θ)) :
      ‖(∫ k in .Ioo 0 (up_extent q), t k * conj (t' k)) -
          ∫ j : Fin (up_half_size q), rootWeight q j * t (up_half_radius q j) *
            conj (rootWeight q j * t' (up_half_radius q j)) ∂.count‖ ≤
        M * M' * curveAlias q η B ^ 2 := by
    refine le_of_eq_of_le ?_ ((hq.norm_band_sub_le (s := fun k => t k * conj (t' k))
      (add_nonneg hB hB) (by fun_prop) (by simp [ev, ev']) (g.mul g'.conjugate)).trans
      (mul_le_mul_of_nonneg_left ((le_max_left _ 0).trans_eq sq_sqrt'.symm) (g.mul g').nonneg))
    --> ⊢ … = ‖(∫ (k : ℝ) in Set.Ioo 0 (up_extent q), t k * (starRingEnd ℂ) (t' k)) - ∑ j ∈ range (up_half_size q), ↑(rootWeight q j ^ 2) * (t (up_half_radius q j) * (starRingEnd ℂ) (t' (up_half_radius q j)))‖
    simp only [integral_count, sum_range, map_mul, Complex.conj_ofReal, sq, Complex.ofReal_mul,
      mul_mul_mul_comm]
  -- In particular, the table of such a curve bounds its norm.
  have norm {t : ℝ → ℂ} {M b} (c : Continuous t) (ev : ∀ k, t (-k) = t k)
      (g : HasExpType η B M fun θ => t (up_extent q * cos θ))
      (h : NormLe .count
        (fun j : Fin (up_half_size q) => rootWeight q j * t (up_half_radius q j)) b) :
      NormLe (volume.restrict (.Ioo 0 (up_extent q))) t (b + M * curveAlias q η B) := by
    have le := (norm_le_insert' _ _).trans
      (add_le_add (h.norm_integral_le h.conjugate) (rule c c ev ev g g))
    --> le : ‖∫ (k : ℝ) in Set.Ioo 0 (up_extent q), t k * (starRingEnd ℂ) (t k)‖ ≤ b * b + M * M * curveAlias q η B ^ 2
    simp only [Complex.mul_conj', ← Complex.ofReal_pow, integral_complex_ofReal,
      Complex.norm_real] at le
    --> le : ‖∫ (x : ℝ) in Set.Ioo 0 (up_extent q), ‖t x‖ ^ 2‖ ≤ b * b + M * M * curveAlias q η B ^ 2
    have := h.nonneg
    --> this : 0 ≤ b
    have := g.nonneg
    --> this : 0 ≤ M
    exact (NormLe.of_sq_le c.aestronglyMeasurable
      ((c.norm.fun_pow 2).integrableOn_Icc.mono_set Set.Ioo_subset_Icc_self)
      (.of_forall fun _ => le_rfl) ((le_abs_self _).trans le)).mono
      (sqrt_le_iff.2 ⟨by positivity, by linear_combination 2 * b * M * α₀⟩)
  -- Go from the curves to analytic ones, from their integral to the rule, and then to the tables.
  obtain ⟨hi, first⟩ := norm_inner_sub_inner_le near near'
    (norm c ev g ((table.add (size u)).congr fun _ => sub_add_cancel ..))
    (norm c' ev' g' ((table'.add (size u')).congr fun _ => sub_add_cancel ..))
  --> hi : Integrable (fun x => s x * (starRingEnd ℂ) (s' x)) (volume.restrict (Set.Ioo 0 (up_extent q)))
  --> first : ‖(∫ (x : ℝ) in Set.Ioo 0 (up_extent q), s x * (starRingEnd ℂ) (s' x)) - ∫ (x : ℝ) in Set.Ioo 0 (up_extent q), t x * (starRingEnd ℂ) (t' x)‖ ≤ ε * (ε' + (δ' + √(∑ j ∈ range (up_half_size q), u' j ^ 2) + M' * curveAlias q η B)) + (δ + √(∑ j ∈ range (up_half_size q), u j ^ 2) + M * curveAlias q η B) * ε'
  have all := norm_add_le_of_le (norm_add_le_of_le first (rule c c' ev ev' g g'))
    (norm_inner_sub_inner_le table table' (size u) (size u')).2
  rw [sub_add_sub_cancel, sub_add_sub_cancel, integral_count] at all
  --> all : ‖(∫ (x : ℝ) in Set.Ioo 0 (up_extent q), s x * (starRingEnd ℂ) (s' x)) - ∑ a, ↑(u ↑a) * (starRingEnd ℂ) ↑(u' ↑a)‖ ≤ ε * (ε' + (δ' + √(∑ j ∈ range (up_half_size q), u' j ^ 2) + M' * curveAlias q η B)) + (δ + √(∑ j ∈ range (up_half_size q), u j ^ 2) + M * curveAlias q η B) * ε' + M * M' * curveAlias q η B ^ 2 + (δ * (δ' + √(∑ j ∈ range (up_half_size q), u' j ^ 2)) + √(∑ j ∈ range (up_half_size q), u j ^ 2) * δ')
  refine ⟨hi, le_of_eq_of_le (by simp [sum_range]) (all.trans ?_)⟩
  --> ⊢ ε * (ε' + (δ' + √(∑ j ∈ range (up_half_size q), u' j ^ 2) + M' * curveAlias q η B)) + (δ + √(∑ j ∈ range (up_half_size q), u j ^ 2) + M * curveAlias q η B) * ε' + M * M' * curveAlias q η B ^ 2 + (δ * (δ' + √(∑ j ∈ range (up_half_size q), u' j ^ 2)) + √(∑ j ∈ range (up_half_size q), u j ^ 2) * δ') ≤ …
  rw [curveError]
  --> ⊢ … ≤ (ε + δ) * √(∑ j ∈ range (up_half_size q), u' j ^ 2) + √(∑ j ∈ range (up_half_size q), u j ^ 2) * (ε' + δ') + (ε + δ + M * curveAlias q η B) * (ε' + δ' + M' * curveAlias q η B)
  linarith [mul_nonneg (mul_nonneg table.nonneg g'.nonneg) α₀,
    mul_nonneg (mul_nonneg table'.nonneg g.nonneg) α₀]

/-- **The inner product of two tabulated functions.** -/
theorem integral_mul (h' : IsCurve q η B s' u' M' a' e') :
    IntegrableOn (fun k => s k * conj (s' k)) (.Ioi 0) ∧
    ‖(∫ k in .Ioi 0, s k * conj (s' k)) - (∑ j ∈ range (up_half_size q), u j * u' j : ℝ)‖ ≤
      curveError q η B u u' M M' a a' + e / up_extent q * (e' / up_extent q) := by
  have hK := hq.extent_pos
  --> hK : 0 < up_extent q
  have far {s : ℝ → ℂ} {e}
      (h : NormLe (volume.restrict (.Ici (up_extent q))) (fun k => k * s k) e) :
      NormLe (volume.restrict (.Ici (up_extent q))) s (e / up_extent q) := by
    have := h.of_le (g := fun k => ((max k (up_extent q))⁻¹ : ℝ) * (k * s k))
      (.mul (Measurable.aestronglyMeasurable (by fun_prop)) h.1.aestronglyMeasurable)
      (inv_pos.2 hK).le fun k => norm_mul_le_of_le
        ((Complex.norm_of_nonneg (by positivity)).trans_le (inv_anti₀ hK (le_max_right _ _))) le_rfl
    --> this : NormLe (volume.restrict (Set.Ici (up_extent q))) (fun k => ↑(max k (up_extent q))⁻¹ * (↑k * s k)) ((up_extent q)⁻¹ * e)
    rw [← NormLe.indicator_iff measurableSet_Ici] at this ⊢
    --> this : NormLe volume ((Set.Ici (up_extent q)).indicator fun k => …) ((up_extent q)⁻¹ * e)
    --> ⊢ NormLe volume ((Set.Ici (up_extent q)).indicator s) (e / up_extent q)
    rwa [div_eq_inv_mul, Set.indicator_congr fun k hk => ?_]
    --> k : ℝ;  hk : k ∈ Set.Ici (up_extent q)  ⊢ s k = ↑(max k (up_extent q))⁻¹ * (↑k * s k)
    simp [max_eq_left hk.out, (hK.trans_le hk).ne']
  obtain ⟨hi, near⟩ := h.within_band hq hB h'
  --> hi : IntegrableOn (fun k => s k * (starRingEnd ℂ) (s' k)) (Set.Ioo 0 (up_extent q)) volume
  --> near : ‖(∫ (k : ℝ) in Set.Ioo 0 (up_extent q), s k * (starRingEnd ℂ) (s' k)) - ↑(∑ j ∈ range (up_half_size q), u j * u' j)‖ ≤ curveError q η B u u' M M' a a'
  refine (integral_band_add hK hi ((far h.2).integrable_mul (far h'.2).conjugate)).imp_right
    fun e => ?_
  --> h : IsCurve q η B s u M a e✝
  --> e : ∫ (k : ℝ) in Set.Ioi 0, s k * (starRingEnd ℂ) (s' k) = (∫ (k : ℝ) in Set.Ioo 0 (up_extent q), s k * (starRingEnd ℂ) (s' k)) + ∫ (k : ℝ) in Set.Ici (up_extent q), s k * (starRingEnd ℂ) (s' k)
  --> ⊢ … ≤ curveError q η B u u' M M' a a' + e✝ / up_extent q * (e' / up_extent q)
  rw [e, add_sub_right_comm]
  --> ⊢ ‖(∫ (k : ℝ) in Set.Ioo 0 (up_extent q), s k * (starRingEnd ℂ) (s' k)) - … + ∫ (k : ℝ) in Set.Ici (up_extent q), s k * (starRingEnd ℂ) (s' k)‖ ≤ …
  exact norm_add_le_of_le near ((far h.2).norm_integral_le (far h'.2).conjugate)

/-- **The integral of a tabulated function.** -/
theorem integral (hη : 0 < η) :
    ‖(∫ k in .Ioi 0, s k) - (∑ j ∈ range (up_half_size q), u j * rootWeight q j : ℝ)‖ ≤
      curveError q η B u (rootWeight q) M 1 a 0 + √(up_extent q)⁻¹ * e := by
  have hK := hq.extent_pos
  --> hK : 0 < up_extent q
  obtain ⟨hi, near⟩ := h.within_band hq hB (band hη hB)
  -- Beyond the band we use Cauchy–Schwarz, with `1 / k`.
  --> hi : IntegrableOn (fun k => s k * (starRingEnd ℂ) (if k < up_extent q then 1 else 0)) (Set.Ioo 0 (up_extent q)) volume
  --> near : ‖(∫ (k : ℝ) in Set.Ioo 0 (up_extent q), s k * (starRingEnd ℂ) (if k < up_extent q then 1 else 0)) - ↑(∑ j ∈ range (up_half_size q), u j * rootWeight q j)‖ ≤ curveError q η B u (rootWeight q) M 1 a 0
  have inverse : NormLe (volume.restrict (.Ici (up_extent q))) (fun k : ℝ => (k : ℂ)⁻¹)
      √(up_extent q)⁻¹ := by
    rw [← restrict_Ioi_eq_restrict_Ici]
    --> ⊢ NormLe (volume.restrict (Set.Ioi (up_extent q))) (fun k => (↑k)⁻¹) √(up_extent q)⁻¹
    refine .of_sq_le (Measurable.aestronglyMeasurable (by fun_prop))
      (integrableOn_Ioi_rpow_of_lt (a := -2) (by norm_num) hK) (.of_forall fun k => ?_) ?_
    --> k : ℝ  ⊢ ‖(↑k)⁻¹‖ ^ 2 ≤ k ^ (-2)
    · simp
    --> ⊢ ∫ (x : ℝ) in Set.Ioi (up_extent q), x ^ (-2) ≤ (up_extent q)⁻¹
    · rw [integral_Ioi_rpow_of_lt (by norm_num) hK]; /-> ⊢ -up_extent q ^ (-2 + 1) / (-2 + 1) ≤ (up_extent q)⁻¹ -/ norm_num [rpow_neg_one]
  have e₁ : Set.EqOn (fun k => s k * conj (if k < up_extent q then 1 else 0)) s
      (.Ioo 0 (up_extent q)) := fun k h => by simp [h.2]
  have e₂ : Set.EqOn (fun k : ℝ => (k : ℂ)⁻¹ * (k * s k)) s (.Ici (up_extent q)) :=
    fun k h => by simp [(hK.trans_le h).ne']
  rw [(integral_band_add hK (hi.congr_fun e₁ measurableSet_Ioo)
      (.congr_fun (inverse.integrable_mul h.2) e₂ measurableSet_Ici)).2, add_sub_right_comm,
    ← setIntegral_congr_fun measurableSet_Ioo e₁, ← setIntegral_congr_fun measurableSet_Ici e₂]
  --> ⊢ ‖∫ (x : ℝ) in Set.Ioo 0 (up_extent q), s x * (starRingEnd ℂ) (if x < up_extent q then 1 else 0) ∂volume - … + ∫ (x : ℝ) in Set.Ici (up_extent q), (↑x)⁻¹ * (↑x * s x) ∂volume‖ ≤ …
  exact norm_add_le_of_le near (inverse.norm_integral_le h.2)

end IsCurve

end Jellium.TwoSided

end

end Jellium.Upper.TwoSided.Coherent.Curves

section Jellium.Upper.TwoSided.Coherent.Transforms

/-!
# Transforms in the sea, and about an axis

The kernel of the sea is the inverse transform of a plane wave, on the Fermi ball. That inverse
commutes with rigid motions, and so it preserves axial symmetry. This folder and `Wake` use both.
-/

open MeasureTheory Real Metric Jellium.Kick Jellium.Math Jellium.Dipoles
open scoped Shortcuts RealInnerProductSpace ComplexConjugate

namespace Jellium.TwoSided

variable {f φ : Space → ℂ} {K ε : ℝ} (x k : Space)

/-- A rigid motion turns the transform, and multiplies it by a plane wave. -/
theorem synth_motion (g : RigidMotion) :
    synth K φ (g.symm x) =
      synth K (fun k => φ (g.linearIsometryEquiv.symm k) * cis ⟪g 0, -k⟫) x := by
  rw [synth, synth, integral_ball_comp g.linearIsometryEquiv.symm]
  --> ⊢ ↑(√((2 * π) ^ 3))⁻¹ * ∫ (k : Space) in ball 0 K, … * cis ⟪(AffineIsometryEquiv.symm g) x, (AffineIsometryEquiv.linearIsometryEquiv g).symm k⟫ = ↑(√((2 * π) ^ 3))⁻¹ * ∫ (k : Space) in ball 0 K, φ ((AffineIsometryEquiv.linearIsometryEquiv g).symm k) * cis ⟪g 0, -k⟫ * cis ⟪x, k⟫
  congr 2 with k
  --> k : Space
  --> ⊢ φ ((AffineIsometryEquiv.linearIsometryEquiv g).symm k) * cis ⟪(AffineIsometryEquiv.symm g) x, (AffineIsometryEquiv.linearIsometryEquiv g).symm k⟫ = φ ((AffineIsometryEquiv.linearIsometryEquiv g).symm k) * cis ⟪g 0, -k⟫ * cis ⟪x, k⟫
  rw [← LinearIsometryEquiv.inner_map_eq_flip, ← sub_zero (g.symm x), ← motion_sub, inner_sub_left,
    sub_eq_neg_add, cis_add, inner_neg_right, mul_assoc]

/-- The plane waves of the Fermi ball add up to the kernel of the sea. -/
theorem synth_planeWave (y : Space) :
    synth 1 (fun k => 𝔰 * cis ⟪x, k⟫) y = fermiKernel 1 (x + y) := by
  simp only [synth, mul_assoc, integral_const_mul, ← cis_add, ← inner_add_left]
  --> ⊢ ↑(√((2 * π) ^ 3))⁻¹ * (↑(√((2 * π) ^ 3))⁻¹ * ∫ (a : Space) in ball 0 1, cis ⟪x + y, a⟫) = ↑(fermiKernel 1 (x + y))
  simp only [← mul_assoc, unit_factor_sq, ofReal_fermiKernel, freeDensityMatrix, Complex.real_smul,
    real_inner_comm (x + y), cis]

/-- The projection on the sea keeps the momenta below 1. -/
theorem integral_mul_fermiKernel (hi : Integrable f) :
    ∫ z, f z * fermiKernel 1 (z - x) = synth 1 (unitHat f) x := by
  simp only [sub_eq_neg_add, ← synth_planeWave]
  --> ⊢ ∫ (z : Space), f z * synth 1 (fun k => ↑(√((2 * π) ^ 3))⁻¹ * cis ⟪-x, k⟫) z = synth 1 (unitHat f) x
  rw [integral_mul_synth_eq hi (by fun_prop), integral_ball_comp (.neg ℝ)]
  --> ⊢ ∫ (k : Space) in ball 0 1, unitHat f (-(LinearIsometryEquiv.neg ℝ) k) * (↑(√((2 * π) ^ 3))⁻¹ * cis ⟪-x, (LinearIsometryEquiv.neg ℝ) k⟫) = synth 1 (unitHat f) x
  simp only [synth, LinearIsometryEquiv.coe_neg, neg_neg, inner_neg_neg, mul_left_comm _ 𝔰,
    integral_const_mul]

theorem IsAxisymmetric.synth (h : IsAxisymmetric φ) : IsAxisymmetric (synth K φ) :=
  synth_eq_hat K φ ▸ .unitHat fun x y hn hz => by
    --> ⊢ (ball 0 K).indicator (fun x => φ (-x)) x = (ball 0 K).indicator (fun x => φ (-x)) y
    simp [Set.indicator, hn, h (-x) (-y) (by simpa) (by simpa)]

/-- On an axisymmetric function, every motion acts as a pose. -/
theorem IsAxisymmetric.pose_eq (h : IsAxisymmetric f) (g : RigidMotion) (z : Space) :
    f ((pose (g.linearIsometryEquiv Dir.up, g 0)).symm z) = f (g.symm z) := by
  rw [pose_symm_apply, motion_sub, sub_zero]
  --> ⊢ f ((axisFrame ….1) ((AffineIsometryEquiv.linearIsometryEquiv g) ((AffineIsometryEquiv.symm g) z))) = f ((AffineIsometryEquiv.symm g) z)
  refine h _ _ (by simp) ?_
  --> ⊢ ….ofLp 2 = ((AffineIsometryEquiv.symm g) z).ofLp 2
  rw [← inner_up, ← (axisFrame (g.linearIsometryEquiv Dir.up)).inner_map_map, axisFrame_axisFrame,
    axisFrame_up ⟨g.linearIsometryEquiv Dir.up, by simp⟩, LinearIsometryEquiv.inner_map_map,
    inner_up]

/-- A continuous function is nearly windowed. -/
theorem IsAxisymmetric.exists_windowed (h : IsAxisymmetric f) (hc : Continuous f) (hf : MemLp f 2)
    (hε : 0 < ε) : ∃ g, IsWindowed g ∧ NormLe volume (fun x => f x - g x) ε := by
  obtain ⟨R, hR⟩ := ((tendsto_setIntegral_of_antitone (s := fun R : ℕ => (ball (0 : Space) R)ᶜ)
    (fun _ => measurableSet_ball.compl) (fun _ _ _ => by dsimp; /-> x✝² x✝¹ : ℕ;  x✝ : x✝² ≤ x✝¹  ⊢ (ball 0 ↑x✝¹)ᶜ ⊆ (ball 0 ↑x✝²)ᶜ -/ gcongr)
    ⟨0, (NormLe.mk hf le_rfl).integrable_sq.integrableOn⟩).eventually_le_const (u := ε ^ 2)
    (by simp [← Set.compl_iUnion, iUnion_ball_nat, hε])).exists
  --> R : ℕ;  hR : ∫ (x : Space) in (ball 0 ↑R)ᶜ, ‖f x‖ ^ 2 ≤ ε ^ 2
  exact ⟨_, h.window hc R, ((NormLe.indicator_iff measurableSet_ball.compl).2
    ⟨hf.restrict _, (sqrt_le_left hε.le).2 hR⟩).congr (congrFun (Set.indicator_compl ..))⟩

end Jellium.TwoSided

namespace Jellium.Math.HasTransform

open Jellium.Dipoles

end Jellium.Math.HasTransform

end Jellium.Upper.TwoSided.Coherent.Transforms

section Jellium.Upper.TwoSided.Coherent.Members

/-!
# The response of a charge to a tabulated function

At each node it is a sum of products of partial waves. The errors of the function's table are
multiplied by the slope of the charge.

The result is `IsSampled.responds`.
-/

open MeasureTheory Real Finset Metric Numerics Jellium.Math Jellium.TwoSided.Sea Jellium.Dipoles
open scoped Shortcuts ComplexConjugate RealInnerProductSpace

noncomputable section

namespace Jellium.TwoSided

/-- The response of `ρ` to the windowed function `f` has the table `u`. -/
structure Responds (q : ℕ) (η B : ℝ) (ρ : Charge) (f : Space → ℂ) (u : ℕ → ℝ) (M a e : ℝ) :
    Prop where
  isWindowed : IsWindowed f
  isCurve : IsCurve q η B (ρ.response (unitHat f)) u M a e

/-- A neutral charge, whose root mean square is at most `S p * |q| ^ p` for `p < 2`. -/
structure IsSampled (κ C : ℝ) (ρ : Charge) (S : ℕ → ℝ) : Prop extends IsCharge κ C ρ where
  real n q : conj (ρ n q) = ρ n q
  zero n : ρ n 0 = 0
  normLe : ∀ p < 2, ∀ q, NormLe 𝕊 (ρ · q) (S p * ‖q‖ ^ p)

variable {q L L' : ℕ} {ρ : Charge} {f f' : Space → ℂ} {S u u' : ℕ → ℝ}
  {κ C N W η B M M' a a' e e' n k : ℝ}

theorem IsSampled.isNeutral (h : IsSampled κ C ρ S) : IsNeutral ρ (S 1) :=
  ⟨h.bdd, fun n q => (h.invariant (.neg ℝ) n q).trans (h.real n q).symm,
    by simpa only [pow_one] using h.normLe 1 one_lt_two⟩

theorem _root_.Jellium.Dipoles.Charge.response_mul (z : ℂ) :
    ρ.response (z * f ·) k = z * ρ.response f k := by
  simp only [Charge.response, mul_left_comm _ z, integral_const_mul]

namespace Responds

variable (h : Responds q η B ρ f u M a e)
include h

theorem const_mul (w : ℝ) : Responds q η B ρ (w * f ·) (w * u ·) (|w| * M) (|w| * a) (|w| * e) := by
  refine ⟨⟨fun x y hn hz => congrArg _ (h.1.1 x y hn hz), (IsBdd.const _).mul h.1.2,
    h.1.3.const_mul _⟩, ?_⟩
  --> ⊢ IsCurve q η B (ρ.response (unitHat fun x => ↑w * f x)) (fun x => w * u x) (|w| * M) (|w| * a) (|w| * e)
  rw [show unitHat (w * f ·) = (w * unitHat f ·) by ext; simp only [unitHat, hat_const_mul]; /-> x✝ : Space  ⊢ ↑(√((2 * π) ^ 3))⁻¹ * (↑w * hat f x✝) = ↑w * (↑(√((2 * π) ^ 3))⁻¹ * hat f x✝) -/ ring,
    funext fun k => ρ.response_mul (f := unitHat f) (k := k) w]
  --> ⊢ IsCurve q η B (fun k => ↑w * ρ.response (unitHat f) k) (fun x => w * u x) (|w| * M) (|w| * a) (|w| * e)
  exact h.2.const_mul w

theorem add (h' : Responds q η B ρ f' u' M' a' e') (hρ : IsCharge κ C ρ) :
    Responds q η B ρ (fun x => f x + f' x) (fun j => u j + u' j) (M + M') (a + a') (e + e') := by
  have hi := h.1.3.fun_add h'.1.3
  --> hi : Integrable (fun i => f i + f' i) volume
  refine ⟨⟨fun x y hn hz => congrArg₂ (· + ·) (h.1.1 x y hn hz) (h'.1.1 x y hn hz),
    h.1.2.add h'.1.2, hi⟩, ?_⟩
  --> ⊢ IsCurve q η B (ρ.response (unitHat fun x => f x + f' x)) (fun j => u j + u' j) (M + M') (a + a') (e + e')
  convert h.2.add h'.2 with k
  --> k : ℝ
  --> ⊢ ρ.response (unitHat fun x => f x + f' x) k = ρ.response (unitHat f) k + ρ.response (unitHat f') k
  rw [← sub_eq_iff_eq_add, ← hρ.response_sub (continuous_unitHat hi) (continuous_unitHat h'.1.3)]
  --> ⊢ ρ.response (fun q => unitHat (fun i => f i + f' i) q - unitHat f' q) k = ρ.response (unitHat f) k
  simp only [unitHat, hat_add h.1.3 h'.1.3, mul_add, add_sub_cancel_right]
  --> ⊢ ρ.response (fun q => ↑(√((2 * π) ^ 3))⁻¹ * hat f q) k = ρ.response (unitHat f) k
  rfl

end Responds

/-! ### The nodes -/

/-- The mean over the axis pairs the partial waves of the charge with those of the table. It errs by
the error `ε` and the tail `T` of the charge's waves. -/
theorem _root_.Jellium.Dipoles.IsCharge.norm_response_wave (h : IsCharge κ C ρ) {v : ℕ → ℝ}
    {T ε : ℝ} (hw : HasWaves (ρ.profile k) L (v ·) T ε) (U : ℕ → ℕ → ℝ) (j : ℕ) :
    ‖√(4 * π) * ∫ n, ρ n (k • Dir.up) * wave 0 0 L' U j (-n) ∂𝕊 -
        (∑ l ∈ range (min L L'), v l * ((-1) ^ l * U l j) : ℝ)‖ ≤
      (ε + T) * √(∑ l ∈ range L', U l j ^ 2) := by
  let a (l : ℕ) : ℂ := (-1) ^ l * U l j
  have e (n : Dir) : wave 0 0 L' U j (-n) = zonalSum L' a ⟪Dir.up.1, n⟫ / √(4 * π) := by
    refine (wave_axial (.neg ℝ) n.norm L' j U).trans
      (congrArg (· / _) (sum_congr rfl fun l _ => ?_))
    --> l : ℕ;  x✝ : l ∈ range L'
    --> ⊢ (fun x => ↑(U x j)) l * ↑(zonal l ⟪↑n, (LinearIsometryEquiv.neg ℝ) ↑Dir.up⟫) = a l * ↑(zonal l ⟪↑Dir.up, ↑n⟫)
    simp [a, real_inner_comm, zonal_neg]
    --> ⊢ ↑(U l j) * ((-1) ^ l * ↑(zonal l ⟪↑n, ↑Dir.up⟫)) = (-1) ^ l * ↑(U l j) * ↑(zonal l ⟪↑n, ↑Dir.up⟫)
    ring
  have coeff (l) : ∫ c, zonalSum L' a c * zonal l c ∂heightMeasure =
      if l ∈ range L' then a l else 0 := by
    simp only [mul_comm (zonalSum ..), integral_mul_zonalSum (f := (zonal l ·)) (by fun_prop),
      integral_zonal_mul, mul_boole, sum_ite_eq]
  have key := h.norm_mean_sub_le hw continuous_zonalSum
    (HasWaves.of_normLe (u := zonalSum L' a) (NormLe.zero.congr fun _ => (sub_self _).symm)).normLe
  --> key : ‖∫ (n : Dir), ρ (↑n) (k • ↑Dir.up) * zonalSum L' a ⟪↑Dir.up, ↑n⟫ ∂𝕊 - ∑ l ∈ range L, ↑(v l) * ∫ (c : ℝ), zonalSum L' a c * ↑(zonal l c) ∂heightMeasure‖ ≤ (ε + T) * (√(∑ l ∈ range L', ‖a l‖ ^ 2 + 0 ^ 2) + 0)
  simp only [coeff, mul_ite, mul_zero, sum_ite_mem, range_inter_range] at key
  --> key : ‖… - ∑ x ∈ range (min L L'), ↑(v x) * a x‖ ≤ …
  simp only [e, ← mul_div_assoc, integral_div]
  --> ⊢ ‖(↑√(4 * π) * ∫ (a_1 : Dir), ρ (↑a_1) (k • ↑Dir.up) * zonalSum L' a ⟪↑Dir.up, ↑a_1⟫ ∂𝕊) / ↑√(4 * π) - …‖ ≤ …
  rw [mul_div_cancel_left₀ _ (Complex.ofReal_ne_zero.2 (by positivity))]
  --> ⊢ ‖∫ (a_1 : Dir), ρ (↑a_1) (k • ↑Dir.up) * zonalSum L' a ⟪↑Dir.up, ↑a_1⟫ ∂𝕊 - ↑(∑ l ∈ range (min L L'), v l * ((-1) ^ l * U l j))‖ ≤ (ε + T) * √(∑ l ∈ range L', U l j ^ 2)
  simpa [a] using key

namespace IsSampled

variable (h : IsSampled κ C ρ S) {φ : Space → ℝ} {U : ℕ → Space → ℝ}
include h

/-- The growth of the response. The crude bound `C` only raises its degree. -/
theorem hasExpType (T : IsTable q N φ U M a n) (hη : η ∈ Set.Ioc 0 (up_half_eta q)) (hB : 0 ≤ B)
    (hκ : up_extent q * sinh η ≤ κ) (hC : C / κ * exp (N * η) ≤ S 1 * exp (B * η)) :
    HasExpType η B (√(4 * π) * (S 1 * M)) fun θ => ρ.response (φ ·) (up_extent q * cos θ) := by
  have hK := T.rule.extent_pos
  --> hK : 0 < up_extent q
  have hM := T.nonneg.1
  --> hM : 0 ≤ M
  have hN := T.degree
  --> hN : 0 ≤ N
  have hφ := T.continuous.1
  --> hφ : Continuous φ
  have hρ := h.continuous
  --> hρ : Continuous fun p => ρ p.1 p.2
  have ray (n : Dir) := T.grows (-n) (by simp)
  --> ray : ∀ (n : Dir), HasExpType (up_half_eta q) N M fun θ => ↑(up_extent q * cos θ) * ↑(φ ((up_extent q * cos θ) • -↑n))
  simp only [smul_neg, ← neg_smul] at ray
  --> ray : ∀ (n : Dir), HasExpType (up_half_eta q) N M fun θ => ↑(up_extent q * cos θ) * ↑(φ (-(up_extent q * cos θ) • ↑n))
  refine .const_mul
    (Strip.hasExpType (.average (fun n => ?_) fun _ => Continuous.measurable (by fun_prop)) hB
      fun θ => ?_)
    (Complex.norm_of_nonneg (sqrt_nonneg _)).le
  -- On the ellipse we use the crude bound, after dividing the charge by the wave number.
  --> T : IsTable q N φ U M a n✝;  n : Dir
  --> ⊢ Strip η (fun x => S 1 * M * rexp (B * η)) fun θ => ρ (↑n) ((up_extent q * cos θ) • ↑Dir.up) * (fun x => ↑(φ x)) (-(up_extent q * cos θ) • ↑n)
  · obtain ⟨g, hg, e⟩ := ((h.tube n).ray Dir.up).exists_div_const (by rw [zero_smul, h.zero])
    --> g : ℝ → ℂ;  hg : Strip κ (fun x => C / κ) g;  e : ∀ (x : ℝ), ρ (↑n) (x • ↑Dir.up) = ↑x * g x
    have slope : HasExpType _ 0 (C / κ) g :=
      (hg.narrow (mul_pos hK (sinh_pos_iff.2 hη.1)) hκ).mono (by simp)
    --> slope : HasExpType (up_extent q * sinh η) 0 (C / κ) g
    have := slope.nonneg
    --> this : 0 ≤ C / κ
    refine (Strip.congr ((slope.comp_cos le_rfl hK hη.1 rfl).mul (Strip.narrow (ray n) hη.1 hη.2))
      fun θ => by rw [e]; ring).mono fun z hz => ?_
    --> z : ℂ;  hz : |z.im| < η
    --> ⊢ C / κ * M * rexp ((0 * (up_extent q * sinh η / η) + N) * |z.im|) ≤ S 1 * M * rexp (B * η)
    rw [zero_mul, zero_add]
    --> ⊢ C / κ * M * rexp (N * |z.im|) ≤ S 1 * M * rexp (B * η)
    grw [hz]
    --> ⊢ C / κ * M * rexp (N * η) ≤ S 1 * M * rexp (B * η)
    linear_combination M * hC
  -- On the real line we use its true slope. The three lines theorem joins the two bounds.
  --> θ : ℝ
  --> ⊢ ‖∫ (n : Dir), ρ (↑n) ((up_extent q * cos θ) • ↑Dir.up) * (fun x => ↑(φ x)) (-(up_extent q * cos θ) • ↑n) ∂𝕊‖ ≤ S 1 * M
  · have le (n) := (ray n).norm_le θ
    --> le : ∀ (n : Dir), ‖↑(up_extent q * cos θ) * ↑(φ (-(up_extent q * cos θ) • ↑n))‖ ≤ M
    generalize up_extent q * cos θ = k at le
    --> k : ℝ;  le : ∀ (n : Dir), ‖↑k * ↑(φ (-k • ↑n))‖ ≤ M
    --> ⊢ ‖∫ (n : Dir), ρ (↑n) (k • ↑Dir.up) * (fun x => ↑(φ x)) (-k • ↑n) ∂𝕊‖ ≤ S 1 * M
    obtain rfl | hk := eq_or_ne k 0
    --> le : ∀ (n : Dir), ‖↑0 * ↑(φ (-0 • ↑n))‖ ≤ M
    --> ⊢ ‖∫ (n : Dir), ρ (↑n) (0 • ↑Dir.up) * (fun x => ↑(φ x)) (-0 • ↑n) ∂𝕊‖ ≤ S 1 * M
    · simpa [h.zero] using mul_nonneg h.isNeutral.nonneg hM
    --> hk : k ≠ 0
    refine ((h.isNeutral.slope _).norm_mean_le (b := M / |k|)
      (.of_forall fun n => (le_div_iff₀' (abs_pos.2 hk)).2 (by simpa using le n))).trans_eq ?_
    --> ⊢ S 1 * ‖k • ↑Dir.up‖ * (M / |k|) = S 1 * M
    rw [Dir.norm_smul]; /-> ⊢ S 1 * |k| * (M / |k|) = S 1 * M -/ field

/-- The error of the function's table. -/
theorem normLe_nodes (T : IsTable q N φ U M a n) :
    NormLe .count (fun j : Fin (up_half_size q) =>
        rootWeight q j * ρ.response (φ ·) (up_half_radius q j) -
          √(4 * π) * (∫ n, ρ n (up_half_radius q j • Dir.up) * U j (-n) ∂𝕊) / up_half_radius q j)
      (S 1 * a) := by
  obtain ⟨hφ, hU⟩ := T.continuous
  --> hφ : Continuous φ;  hU : ∀ (j : ℕ), Continuous (U j)
  have hρ := h.continuous
  --> hρ : Continuous fun p => ρ p.1 p.2
  have hS := h.isNeutral.nonneg
  -- `D` is the table's error on the sphere of node `j`.
  --> hS : 0 ≤ S 1
  let D (j : ℕ) (ω : Space) := √(up_layer q j) * φ (up_half_radius q j • ω) - U j ω
  refine (normLe_count
    (f := fun j => rootWeight q j * ρ.response (φ ·) (up_half_radius q j) -
      √(4 * π) * (∫ n, ρ n (up_half_radius q j • Dir.up) * U j (-n) ∂𝕊) / up_half_radius q j)
    (u := fun j => S 1 ^ 2 * ∫ ω, D j ω ^ 2 ∂sphereMeasure) fun j hj => ?_).mono ?_
  --> j : ℕ;  hj : j < up_half_size q
  --> ⊢ ‖↑(rootWeight q j) * ρ.response (fun x => ↑(φ x)) (up_half_radius q j) - (↑√(4 * π) * ∫ (n : Dir), ρ (↑n) (up_half_radius q j • ↑Dir.up) * ↑(U j (-↑n)) ∂𝕊) / ↑(up_half_radius q j)‖ ^ 2 ≤ S 1 ^ 2 * ∫ (ω : Space), D j ω ^ 2 ∂sphereMeasure
  · have hk := T.rule.radius_pos hj
    --> hk : 0 < up_half_radius q j
    have c : Continuous fun n : Dir => (D j (-n) : ℂ) := by fun_prop
    -- Cauchy–Schwarz over the axis gives a factor of the wave number, since the charge is neutral.
    have key := (h.isNeutral.slope (up_half_radius q j • Dir.up)).norm_integral_le
      ⟨c.memLp_of_hasCompactSupport (.of_compactSpace _), le_rfl⟩
    --> key : ‖∫ (x : Dir), ρ (↑x) (up_half_radius q j • ↑Dir.up) * ↑(D j (-↑x)) ∂𝕊‖ ≤ S 1 * ‖up_half_radius q j • ↑Dir.up‖ * √(∫ (x : Dir), ‖↑(D j (-↑x))‖ ^ 2 ∂𝕊)
    have e : ∫ n, D j (-n) ^ 2 ∂𝕊 = _ :=
      (integral_dir_comp (.neg ℝ) (D j · ^ 2)).trans (integral_dir (D j · ^ 2))
    --> e : ∫ (n : Dir), D j (-↑n) ^ 2 ∂𝕊 = (4 * π)⁻¹ • ∫ (x : Space), D j x ^ 2 ∂sphereMeasure
    simp only [Complex.norm_real, norm_eq_abs, sq_abs, e, Dir.norm_smul, abs_of_pos hk] at key
    --> key : … ≤ S 1 * up_half_radius q j * √((4 * π)⁻¹ • ∫ (x : Space), D j x ^ 2 ∂sphereMeasure)
    refine le_of_eq_of_le (congrArg (‖·‖ ^ 2) ?_) ((pow_le_pow_left₀ (norm_nonneg _)
      (norm_mul_le_of_le (Complex.norm_of_nonneg (div_nonneg (sqrt_nonneg (4 * π)) hk.le)).le key)
      2).trans_eq ?_)
    --> ⊢ … = ↑(√(4 * π) / up_half_radius q j) * ∫ (x : Dir), ρ (↑x) (up_half_radius q j • ↑Dir.up) * ↑(D j (-↑x)) ∂𝕊
    · simp only [Charge.response, ← integral_const_mul, ← integral_div]
      --> ⊢ ∫ (a : Dir), ↑(rootWeight q j) * (↑√(4 * π) * (ρ (↑a) (up_half_radius q j • ↑Dir.up) * ↑(φ (-up_half_radius q j • ↑a)))) ∂𝕊 - ∫ (a : Dir), ↑√(4 * π) * (ρ (↑a) (up_half_radius q j • ↑Dir.up) * ↑(U j (-↑a))) / ↑(up_half_radius q j) ∂𝕊 = ∫ (a : Dir), ↑(√(4 * π) / up_half_radius q j) * (ρ (↑a) (up_half_radius q j • ↑Dir.up) * ↑(D j (-↑a))) ∂𝕊
      rw [← integral_sub integrable_dir integrable_dir]
      --> ⊢ ∫ (a : Dir), … - … ∂𝕊 = …
      refine integral_congr_ae (.of_forall fun n => ?_)
      --> T : IsTable q N φ U M a n✝;  n : Dir  ⊢ (fun a => …) n = (fun a => …) n
      simp only [D, up_layer, sqrt_mul' _ (sq_nonneg _), sqrt_sq hk.le, rootWeight, smul_neg,
        neg_smul]
      --> ⊢ ↑√(up_extent q * up_half_weight q j) * (↑√(4 * π) * (ρ (↑n) (up_half_radius q j • ↑Dir.up) * ↑(φ (-(up_half_radius q j • ↑n))))) - ↑√(4 * π) * (ρ (↑n) (up_half_radius q j • ↑Dir.up) * ↑(U j (-↑n))) / ↑(up_half_radius q j) = ↑(√(4 * π) / up_half_radius q j) * (ρ (↑n) (up_half_radius q j • ↑Dir.up) * ↑(√(up_extent q * up_half_weight q j) * up_half_radius q j * φ (-(up_half_radius q j • ↑n)) - U j (-↑n)))
      push_cast
      --> ⊢ … = ↑√(4 * π) / ↑(up_half_radius q j) * (… * (↑√(up_extent q * up_half_weight q j) * ↑(up_half_radius q j) * ↑(φ (-(up_half_radius q j • ↑n))) - ↑(U j (-↑n))))
      field [Complex.ofReal_ne_zero.2 hk.ne']
    --> ⊢ (√(4 * π) / up_half_radius q j * (S 1 * up_half_radius q j * √((4 * π)⁻¹ • ∫ (x : Space), D j x ^ 2 ∂sphereMeasure))) ^ 2 = …
    · simp only [mul_pow, div_pow, smul_eq_mul]
      --> ⊢ √(4 * π) ^ 2 / up_half_radius q j ^ 2 * (S 1 ^ 2 * up_half_radius q j ^ 2 * √((4 * π)⁻¹ * …) ^ 2) = S 1 ^ 2 * ∫ (x : Space), D j x ^ 2 ∂sphereMeasure
      rw [sq_sqrt (by positivity), sq_sqrt (by positivity)]
      --> ⊢ 4 * π / up_half_radius q j ^ 2 * (S 1 ^ 2 * up_half_radius q j ^ 2 * …) = …
      field
  --> ⊢ √(∑ j ∈ range (up_half_size q), S 1 ^ 2 * ∫ (ω : Space), D j ω ^ 2 ∂sphereMeasure) ≤ S 1 * a
  · rw [← mul_sum, sqrt_mul (sq_nonneg _), sqrt_sq hS]
    --> ⊢ S 1 * √(∑ i ∈ range (up_half_size q), ∫ (ω : Space), D i ω ^ 2 ∂sphereMeasure) ≤ S 1 * a
    exact mul_le_mul_of_nonneg_left T.close hS

/-- **The table of a response.** -/
theorem responds {U v : ℕ → ℕ → ℝ} {T ε : ℕ → ℝ} (H : IsSpectrum q N f (wave 0 0 L' U) M a n W)
    (far : NormLe (volume.restrict (ball 0 (up_extent q))ᶜ) (unitHat f) e)
    (hf : IsWindowed f) (hη : η ∈ Set.Ioc 0 (up_half_eta q)) (hB : 0 ≤ B)
    (hκ : up_extent q * sinh η ≤ κ) (hC : C / κ * exp (N * η) ≤ S 1 * exp (B * η))
    (hw : ∀ j < up_half_size q, HasWaves (ρ.profile (up_half_radius q j)) L (v j ·) (T j) (ε j)) :
    Responds q η B ρ f
      (fun j => (∑ l ∈ range (min L L'), v j l * ((-1) ^ l * U l j)) / up_half_radius q j)
      (√(4 * π) * (S 1 * M))
      (S 1 * a + √(∑ j ∈ range (up_half_size q),
        ((ε j + T j) / up_half_radius q j) ^ 2 * ∑ l ∈ range L', U l j ^ 2)) (S 0 * e) := by
  have c := continuous_unitHat hf.3
  --> c : Continuous (unitHat f)
  obtain ⟨φ, δ, δ', near, table, rfl, -⟩ := H.transform
  --> φ : Space → ℝ;  δ δ' : ℝ;  near : HasTransform (up_extent q) f (fun x => ↑(φ x)) δ
  --> table : IsTable q N φ (wave 0 0 L' U) M δ' n;  H : IsSpectrum q N f (wave 0 0 L' U) M (δ + δ') n W
  --> ⊢ Responds q η B ρ f … (√(4 * π) * (S 1 * M)) (S 1 * (δ + δ') + …) (S 0 * e)
  refine ⟨hf, ⟨_, S 1 * δ, _, by rw [mul_add, add_assoc], h.continuous_response near.continuous,
    h.response_neg, h.hasExpType table hη hB hκ hC, ?_,
    ((h.normLe_nodes table).add (normLe_count
      (f := fun j => (√(4 * π) * ∫ n, ρ n (up_half_radius q j • Dir.up) * wave 0 0 L' U j (-n) ∂𝕊 -
        (∑ l ∈ range (min L L'), v j l * ((-1) ^ l * U l j) : ℝ)) / up_half_radius q j)
      (u := fun j => ((ε j + T j) / up_half_radius q j) ^ 2 * ∑ l ∈ range L', U l j ^ 2)
      fun j hj => ?_)).congr fun j => ?_⟩, ?_⟩
  --> ⊢ NormLe (volume.restrict (Set.Ioo 0 (up_extent q))) (fun k => ρ.response (unitHat f) k - ρ.response (fun x => ↑(φ x)) k) (S 1 * δ)
  · simpa only [pow_zero, one_mul, h.response_sub c near.continuous] using
      h.normLe_response (c.fun_sub near.continuous) (zero_add 1) measurableSet_ball
        measurableSet_Ioo (fun k hk => ⟨hk.1, fun x e => mem_ball_zero_iff.2 (e ▸ hk.2)⟩)
        (h.normLe 1 one_lt_two) ((((hasTransform_unitHat _ hf.3 near.1).sub near).bessel
          (NormLe.zero.congr (by simp))).mono (b := δ) (by simp))
  --> j : ℕ;  hj : j < up_half_size q
  --> ⊢ ‖(↑√(4 * π) * ∫ (n : Dir), ρ (↑n) (up_half_radius q j • ↑Dir.up) * ↑(wave 0 0 L' U j (-↑n)) ∂𝕊 - ↑…) / ↑(up_half_radius q j)‖ ^ 2 ≤ …
  · grw [norm_div, h.norm_response_wave (hw j hj), mul_div_right_comm, mul_pow,
      sq_sqrt (by positivity), Complex.norm_of_nonneg (table.rule.radius_pos hj).le]
  --> j : Fin (up_half_size q)  ⊢ (long)
  · rw [sub_div, sub_add_sub_cancel, Complex.ofReal_div]
  --> ⊢ NormLe (volume.restrict (Set.Ici (up_extent q))) (fun k => ↑k * ρ.response (unitHat f) k) (S 0 * e)
  · simpa only [pow_one] using
      h.normLe_response c (add_zero 1) measurableSet_ball.compl measurableSet_Ici
        (fun k hk => ⟨table.rule.extent_pos.trans_le hk, fun x e => by simpa [e] using hk⟩)
        (h.normLe 0 two_pos) far

end IsSampled

end Jellium.TwoSided

end

end Jellium.Upper.TwoSided.Coherent.Members

section Jellium.Upper.TwoSided.Coherent.Window

/-!
# The tail of the density that goes with a local field

Outside the kick, the diagonal of `Z - c Q ζ P` decays like the square of the free density matrix.
So we may cut it off at the edge of its window.

That is `IsLocal.window`.
-/

open MeasureTheory Jellium.Math Jellium.Kick Jellium.Growth Jellium.Dipoles
open scoped Shortcuts ComplexConjugate ComplexInnerProductSpace

namespace Jellium.TwoSided

variable {kF : Fermi} {u ζ ρ σ : Space → ℂ} {s S η n ε δ κ : ℝ} {c : ℂ}

/-- The diagonal of `Q ζ P`. -/
noncomputable def linearDensity (kF : ℝ) (ζ : Space → ℂ) (t : Space) : ℂ :=
  ζ t * fermiKernel kF 0 - ⟪fermiVec kF t, mulOp ζ (fermiVec kF t)⟫

/-- The density of the pairs that a local field excites at first order. -/
theorem hasDiag_smul_excitation (h : MemLp ζ ⊤) (z : ℂ) :
    HasDiag kF (z • excitation kF ζ) (z * linearDensity kF ζ ·) := by
  convert (hasDiag_sandwich (kF := kF) h (z • 1)).sub
    (hasDiag_sandwich (memLp_top_const 1) (z • (mulOp ζ * fermiProj kF))) using 1
  --> ⊢ z • excitation (↑kF) ζ = mulOp ζ * fermiProj ↑kF * z • 1 - (mulOp fun x => 1) * fermiProj ↑kF * z • (mulOp ζ * fermiProj ↑kF)
  · rw [mulOp_const, one_smul, one_mul, mul_smul_comm, mul_smul_comm, mul_one, excitation,
      one_sub_mul, smul_sub]
  --> ⊢ (fun x => z * linearDensity (↑kF) ζ x) = fun t => ζ t * ⟪fermiVec (↑kF) t, (z • 1) (fermiVec (↑kF) t)⟫ - 1 * ⟪fermiVec (↑kF) t, (z • (mulOp ζ * fermiProj ↑kF)) (fermiVec (↑kF) t)⟫
  · ext t
    --> t : Space  ⊢ z * linearDensity (↑kF) ζ t = …
    simp only [smul_apply, mul_apply_eq_comp, one_apply_eq_self, inner_smul_right, inner_fermiVec,
      fermiProj_fermiVec, sub_self, linearDensity]
    --> ⊢ z * (ζ t * ↑(fermiKernel (↑kF) 0) - ⟪fermiVec (↑kF) t, (mulOp ζ) (fermiVec (↑kF) t)⟫) = ζ t * (z * ↑(fermiKernel (↑kF) 0)) - 1 * (z * ⟪fermiVec (↑kF) t, (mulOp ζ) (fermiVec (↑kF) t)⟫)
    ring

/-- Born's approximation to the diagonal of the inverse. -/
theorem norm_born_le (hu : IsWeakKick kF u) (hκ : ‖seaInverse kF u‖ ≤ κ) (t : Space) :
    ‖⟪fermiVec kF t, seaInverse kF u (fermiVec kF t)⟫ - fermiKernel kF 0 +
        ⟪fermiVec kF t, mulOp (u · - 1) (fermiVec kF t)⟫‖ ≤
      κ * convFermiSq kF (‖u · - 1‖ ^ 2) t := by
  have e : toeplitz kF u (fermiVec kF t) - fermiVec kF t =
      fermiProj kF (mulOp (u · - 1) (fermiVec kF t)) := by
    rw [toeplitz_hole (fermiProj_fermiVec kF t), mulOp_sub_one hu.memLp, map_sub,
      fermiProj_fermiVec]
  have le := (congrArg (‖·‖) e).trans_le (norm_fermiProj_apply_le le_rfl)
  --> le : ‖(toeplitz (↑kF) u) (fermiVec (↑kF) t) - fermiVec (↑kF) t‖ ≤ ‖(mulOp fun x => u x - 1) (fermiVec (↑kF) t)‖
  refine le_of_eq_of_le (congrArg _ ?_)
    ((norm_pairing_le le ((seaInverse kF u).le_of_opNorm_le_of_le hκ le)).trans_eq
      (by rw [mul_left_comm, ← sq, norm_mulOp_fermiVec_sq hu.memLp_sub_one]; /-> ⊢ κ * ∫ (s : Space), ‖u s - 1‖ ^ 2 * fermiKernel (↑kF) (s - t) ^ 2 = … -/ rfl))
  --> ⊢ … = pairing ((toeplitz (↑kF) u) (fermiVec (↑kF) t) - fermiVec (↑kF) t) ((seaInverse (↑kF) u) ((toeplitz (↑kF) u) (fermiVec (↑kF) t) - fermiVec (↑kF) t))
  rw [← inner_fermiVec_fermiProj kF t (mulOp _ _), ← e]
  --> ⊢ … + ⟪fermiVec (↑kF) t, … - fermiVec (↑kF) t⟫ = pairing … ((seaInverse (↑kF) u) ((toeplitz (↑kF) u) (fermiVec (↑kF) t) - fermiVec (↑kF) t))
  simp only [map_sub, sub_pairing, pairing_toeplitz _ _ hu.memLp, toeplitz_seaInverse hu,
    seaInverse_toeplitz hu, pairing_fermiVec, inner_sub_right, inner_fermiVec, sub_self]
  --> ⊢ … + (⟪fermiVec (↑kF) t, …⟫ - ↑(fermiKernel (↑kF) 0)) = ⟪fermiVec (↑kF) t, …⟫ - ↑(fermiKernel (↑kF) 0) - (↑(fermiKernel (↑kF) 0) - ⟪fermiVec (↑kF) t, (seaInverse (↑kF) u) (fermiVec (↑kF) t)⟫)
  ring

namespace IsLocal

variable (H : IsLocal kF u ζ ρ s S η n ε)
include H

theorem hasDiag (c : ℂ) :
    HasDiag kF (amplitude kF u - c • excitation kF ζ)
      fun t => transitionDensity kF u t - c * linearDensity kF ζ t :=
  H.weak.hasDiag_amplitude.sub (hasDiag_smul_excitation H.bounded c)

theorem memLp_diag (c : ℂ) :
    MemLp (fun t => transitionDensity kF u t - c * linearDensity kF ζ t) 2 :=
  ((H.hasDiag c).normLe (H.isHS.sub (H.isHS_field.smul c)).hsLe).1

theorem normLe_diag :
    NormLe volume (fun t => transitionDensity kF u t - 2⁻¹ * linearDensity kF ζ t - ρ t) ε := by
  obtain ⟨f, hf, near⟩ := H.diagonal
  --> f : Space → ℂ;  hf : HasDiag (↑kF) (amplitude (↑kF) u - 2⁻¹ • excitation (↑kF) ζ) f
  --> near : NormLe volume (fun t => f t - ρ t) ε
  simpa using (((H.hasDiag _).sub hf).normLe
    ((H.isHS.hsLe.mul_left norm_zero.le).congr (by rw [zero_mul, sub_self]))).add near

variable (hκ : ‖seaInverse kF u‖ ≤ κ) {a b : ℝ}
  (hζ : ∀ z, ‖u z - 1 - c * ζ z‖ ≤ a * ‖u z - 1‖ ^ 1 + b * ‖u z - 1‖ ^ 2)
include hκ hζ

/-- A pointwise bound, in terms of the kick and of its average over the exchange hole. -/
theorem norm_diag_le (t : Space) :
    ‖transitionDensity kF u t - c * linearDensity kF ζ t‖ ≤
      fermiKernel 1 0 * ((a + 2) * ‖u t - 1‖ ^ 1 + b * ‖u t - 1‖ ^ 2) +
        (a * convFermiSq kF (‖u · - 1‖ ^ 1) t + (b + κ) * convFermiSq kF (‖u · - 1‖ ^ 2) t) := by
  have hu := H.weak
  --> hu : IsWeakKick (↑kF) u
  have two (z) : ‖u z - 1‖ ≤ 2 := (norm_sub_le _ _).trans_eq (by norm_num [hu.norm_eq])
  have i₁ := integrable_kick_pow hu.1 one_ne_zero
  --> i₁ : Integrable (fun x => ‖u x - 1‖ ^ 1) volume
  have i₂ := integrable_kick_pow hu.1 two_ne_zero
  --> i₂ : Integrable (fun x => ‖u x - 1‖ ^ 2) volume
  have field := H.bounded.const_mul c
  -- At first order, only the difference between the kick and the local field matters.
  --> field : MemLp (fun x => c * ζ x) ⊤ volume
  have rest := norm_integral_le_convFermiSq (kF := kF)
    ((i₁.const_mul a).fun_add (i₂.const_mul b)) hζ t
  --> rest : ‖∫ (s : Space), (u s - 1 - c * ζ s) * ↑(fermiKernel (↑kF) (s - t)) ^ 2‖ ≤ convFermiSq (↑kF) (fun i => a * ‖u i - 1‖ ^ 1 + b * ‖u i - 1‖ ^ 2) t
  have e := inner_fermiVec_mulOp kF t t (g := fun z => u z - 1 - c * ζ z)
    (hu.memLp_sub_one.sub field)
  --> e : ⟪fermiVec (↑kF) t, (mulOp fun z => u z - 1 - c * ζ z) (fermiVec (↑kF) t)⟫ = ∫ (z : Space), (u z - 1 - c * ζ z) * (↑(fermiKernel (↑kF) (z - t)) * ↑(fermiKernel (↑kF) (z - t)))
  rw [mulOp_sub hu.memLp_sub_one field, sub_apply, mulOp_mulOp (memLp_top_const _) H.bounded,
    mulOp_const, smul_apply, one_apply_eq_self, inner_sub_right, inner_smul_right] at e
  --> e : ⟪fermiVec (↑kF) t, (mulOp fun x => u x - 1) (fermiVec (↑kF) t)⟫ - c * ⟪fermiVec (↑kF) t, (mulOp ζ) (fermiVec (↑kF) t)⟫ = …
  simp only [← sq] at e
  --> e : … = ∫ (z : Space), (u z - 1 - c * ζ z) * ↑(fermiKernel (↑kF) (z - t)) ^ 2
  simp only [Complex.coe_algebraMap, ← e, convFermiSq, add_mul, mul_assoc] at rest
  --> rest : ‖⟪fermiVec (↑kF) t, (mulOp fun x => u x - 1) (fermiVec (↑kF) t)⟫ - c * ⟪fermiVec (↑kF) t, (mulOp ζ) (fermiVec (↑kF) t)⟫‖ ≤ ∫ (s : Space), a * (‖u s - 1‖ ^ 1 * fermiKernel (↑kF) (s - t) ^ 2) + b * (‖u s - 1‖ ^ 2 * fermiKernel (↑kF) (s - t) ^ 2)
  rw [integral_add ((integrable_spread i₁ t).const_mul a) ((integrable_spread i₂ t).const_mul b),
    integral_const_mul, integral_const_mul] at rest
  -- The other two terms are of second order in the kick.
  --> rest : … ≤ (a * ∫ (a : Space), ‖u a - 1‖ ^ 1 * fermiKernel (↑kF) (a - t) ^ 2) + b * ∫ (a : Space), ‖u a - 1‖ ^ 2 * fermiKernel (↑kF) (a - t) ^ 2
  have crude := (norm_inner_le_norm (𝕜 := ℂ) (fermiVec kF t) _).trans (mul_le_mul_of_nonneg_left
    (norm_mulOp_apply_le (h := fermiVec kF t) hu.memLp_sub_one two le_rfl) (norm_nonneg _))
  --> crude : ‖⟪fermiVec (↑kF) t, (mulOp fun x => u x - 1) (fermiVec (↑kF) t)⟫‖ ≤ ‖fermiVec (↑kF) t‖ * (2 * ‖fermiVec (↑kF) t‖)
  grw [mul_left_comm, ← sq, norm_fermiVec_sq, fermiKernel_zero_le] at crude
  --> crude : ‖⟪fermiVec (↑kF) t, (mulOp fun x => u x - 1) (fermiVec (↑kF) t)⟫‖ ≤ 2 * fermiKernel 1 0
  have density := (Complex.norm_of_nonneg fermiKernel_zero_nonneg).trans_le
    (fermiKernel_zero_le (kF := kF))
  --> density : ‖↑(fermiKernel (↑kF) 0)‖ ≤ fermiKernel 1 0
  refine le_of_eq_of_le (congrArg _ ?_) ((norm_add_le_of_le
    (norm_sub_le_of_le (norm_sub_le_of_le (norm_mul_le_of_le density (hζ t)) rest)
      (norm_mul_le_of_le (le_refl ‖u t - 1‖) crude))
    (norm_mul_le_of_le (hu.norm_eq t).le (norm_born_le hu hκ t))).trans_eq ?_)
  --> ⊢ … = ↑(fermiKernel (↑kF) 0) * (u t - 1 - c * ζ t) - (⟪fermiVec (↑kF) t, (mulOp fun x => u x - 1) (fermiVec (↑kF) t)⟫ - c * ⟪fermiVec (↑kF) t, (mulOp ζ) (fermiVec (↑kF) t)⟫) - (u t - 1) * ⟪fermiVec (↑kF) t, (mulOp fun x => u x - 1) (fermiVec (↑kF) t)⟫ + u t * (⟪fermiVec (↑kF) t, (seaInverse (↑kF) u) (fermiVec (↑kF) t)⟫ - ↑(fermiKernel (↑kF) 0) + ⟪fermiVec (↑kF) t, (mulOp fun x => u x - 1) (fermiVec (↑kF) t)⟫)
  · rw [transitionDensity, linearDensity]; ring
  · simp only [convFermiSq]; ring

/-- **The density may be cut off**, given the tails `F p` of the powers of the kick, and `G p` of
their convolutions with the free hole. -/
theorem window {A : Set Space} {F G : ℕ → ℝ} (hA : MeasurableSet A) (ha : 0 ≤ a) (hb : 0 ≤ b)
    (h : ∀ p ∈ Finset.Icc 1 2, OuterNormLe (volume.restrict Aᶜ) (‖u · - 1‖ ^ p) (F p) ∧
      OuterNormLe (volume.restrict Aᶜ) (convFermiSq kF (‖u · - 1‖ ^ p)) (G p))
    (near : NormLe volume (fun t => transitionDensity kF u t - c * linearDensity kF ζ t - σ t) δ) :
    NormLe volume (fun t => transitionDensity kF u t - c * linearDensity kF ζ t - A.indicator σ t)
      √(δ ^ 2 + (fermiKernel 1 0 * ((a + 2) * F 1 + b * F 2) + (a * G 1 + (b + κ) * G 2)) ^ 2) := by
  have κ₀ := (norm_nonneg _).trans hκ
  --> κ₀ : 0 ≤ κ
  obtain ⟨F₁, G₁⟩ := h 1 (by decide)
  --> F₁ : OuterNormLe (volume.restrict Aᶜ) (fun x => ‖u x - 1‖ ^ 1) (F 1)
  --> G₁ : OuterNormLe (volume.restrict Aᶜ) (convFermiSq ↑kF fun x => ‖u x - 1‖ ^ 1) (G 1)
  obtain ⟨F₂, G₂⟩ := h 2 (by decide)
  --> F₂ : OuterNormLe (volume.restrict Aᶜ) (fun x => ‖u x - 1‖ ^ 2) (F 2)
  --> G₂ : OuterNormLe (volume.restrict Aᶜ) (convFermiSq ↑kF fun x => ‖u x - 1‖ ^ 2) (G 2)
  have far := (((((F₁.const_mul (by positivity)).add (F₂.const_mul hb)).const_mul
    fermiKernel_one_pos.le).add
    ((G₁.const_mul ha).add (G₂.const_mul (add_nonneg hb κ₀)))).of_le (H.norm_diag_le hκ hζ)).normLe
    (H.memLp_diag c).aestronglyMeasurable.restrict
  --> far : NormLe (volume.restrict Aᶜ) (fun r => transitionDensity (↑kF) u r - c * linearDensity (↑kF) ζ r) (fermiKernel 1 0 * ((a + 2) * F 1 + b * F 2) + (a * G 1 + (b + κ) * G 2))
  have congr {B : Set Space} {f g a} (hB : MeasurableSet B) (h : NormLe (volume.restrict B) f a)
      (e : Set.EqOn f g B) : NormLe (volume.restrict B) g a :=
    ⟨h.1.ae_eq (e.aeEq_restrict hB),
      (congrArg _ (setIntegral_congr_fun hB (e.comp_left (g := (‖·‖ ^ 2))))).ge.trans h.2⟩
  exact .add_compl hA (congr hA (near.restrict A) fun t h => by simp [h])
    (congr hA.compl far fun t h => by simp [Set.indicator_of_notMem h])

end IsLocal

end Jellium.TwoSided

end Jellium.Upper.TwoSided.Coherent.Window

section Jellium.Upper.TwoSided.Coherent.Tables

/-!
# The responses of the certificate, and the energy of its dipoles with a point

A *piece* is a wide member, cut off at the edge of its window. The checker's tables are the
responses of the charges to such functions (`PieceChecks.answers`). This file reads `Pieces.py`, and
its result is `PieceChecks.points_le`.
-/

open MeasureTheory Real Finset Metric Numerics Jellium.Kick Jellium.Math Jellium.TwoSided.Sea
  Jellium.Dipoles
open Complex (I)
open scoped Shortcuts ComplexConjugate

namespace Jellium.TwoSided

/-- The assertions up to those of `Pieces.py`. -/
structure PieceChecks : Prop extends WindowChecks where
  sea : SeaChecks
  hidden : ∀ t < up_charges, ∀ p < 2, up_hidden t p < 1
  wide : up_response_rule = 3
  listed : ∀ a < up_dipoles,
    up_exchange_hole a / 2 < up_profiles ∧ ∀ s < 2, up_transition a s / 2 < up_profiles
  fits : ∀ a < up_shells, up_piece_gap + |up_length a| / 2 ≤ up_extent 2
  ellipse : 0 < up_response_eta ∧ up_response_eta ≤ up_half_eta 3 ∧
    0 ≤ up_response_degree ∧
    up_response_band * ((exp up_response_eta - exp (-up_response_eta)) / 2) ≤ 2 * up_theta_tube
  degree : ∀ a < up_shells,
    up_charge_peak a / (2 * up_theta_tube) * exp (up_spectrum_degree 1 * up_response_eta) ≤
      up_charge_slope a 1 * exp (up_response_degree * up_response_eta)

/-- A wide member within its window. -/
noncomputable def piece (m : ℕ) : Space → ℂ := (ball 0 (up_extent 2)).indicator (member m)

/-- `f` has the table of the wide member `m`, which is of order 0. -/
abbrev HasTableOf (m : ℕ) (f : Space → ℂ) : Prop :=
  IsSpectrum 3 (up_spectrum_degree 1) f
    (wave 0 0 (up_profile_size (m / 2)) (up_profile (m / 2))) (up_spectrum_growth (m / 2))
    (up_profile_error (m / 2)) (up_profile_norm (m / 2)) (up_profile_rest (m / 2))

/-- On the unit circle, the real part of `u - 1` is of second order. -/
theorem norm_sub_mix_le {u : ℂ} (hu : ‖u‖ = 1) (z : ℝ) (w : ℕ → ℝ) :
    ‖u - 1 - z * mix w (u - 1)‖ ≤
      |1 - z * w 1| * ‖u - 1‖ ^ 1 + |z * (w 1 - w 0) / 2| * ‖u - 1‖ ^ 2 := by
  have e : u - 1 - z * mix w (u - 1) =
      (1 - z * w 1 : ℝ) * (u - 1) - (z * (w 1 - w 0) / 2 : ℝ) * ((u - 1) * conj (u - 1)) := by
    have := Complex.mul_conj' u
    --> this : u * (starRingEnd ℂ) u = ↑‖u‖ ^ 2
    push_cast [hu, mix, map_sub, map_one] at this ⊢
    --> this : u * (starRingEnd ℂ) u = 1 ^ 2
    --> ⊢ u - 1 - ↑z * ((↑(w 0) + ↑(w 1)) / 2 * (u - 1) + (↑(w 0) - ↑(w 1)) / 2 * ((starRingEnd ℂ) u - 1)) = (1 - ↑z * ↑(w 1)) * (u - 1) - ↑z * (↑(w 1) - ↑(w 0)) / 2 * ((u - 1) * ((starRingEnd ℂ) u - 1))
    linear_combination (z * (w 1 - w 0) / 2 : ℂ) * this
  grw [e, norm_sub_le]
  --> ⊢ ‖↑(1 - z * w 1) * (u - 1)‖ + ‖↑(z * (w 1 - w 0) / 2) * ((u - 1) * (starRingEnd ℂ) (u - 1))‖ ≤ …
  simp only [Complex.norm_mul, Complex.norm_real, Complex.norm_conj, norm_eq_abs, pow_one, sq,
    le_refl]

theorem up_node_slope_spec (t p n : ℕ) :
    0 < up_node_slope n t p ∧
    ∀ j < n, up_charge_size t j / midNode up_charge_step j ^ p ≤ up_node_slope n t p := by
  induction n with
  --> ⊢ 0 < up_node_slope 0 t p ∧ ∀ j < 0, up_charge_size t j / midNode up_charge_step j ^ p ≤ up_node_slope 0 t p
  | zero => rw [up_node_slope]; /-> ⊢ (0 < if 0 = 0 then 1e-12 else max (up_node_slope (0 - 1) t p) (up_charge_size t (0 - 1) / up_mid up_charge_step (0 - 1) ^ p)) ∧ ∀ j < 0, … ≤ if 0 = 0 then 1e-12 else max (up_node_slope (0 - 1) t p) (up_charge_size t (0 - 1) / up_mid up_charge_step (0 - 1) ^ p) -/ norm_num
  | succ n ih =>
    --> ih : 0 < up_node_slope n t p ∧ ∀ j < n, up_charge_size t j / midNode up_charge_step j ^ p ≤ up_node_slope n t p
    --> ⊢ 0 < up_node_slope (n + 1) t p ∧ ∀ j < n + 1, … ≤ up_node_slope (n + 1) t p
    rw [up_node_slope, ite_eq_right n.succ_ne_zero, Nat.forall_lt_succ_right, up_mid_eq]
    exact ⟨lt_max_of_lt_left ih.1, fun j hj => le_max_of_le_left (ih.2 j hj), le_max_right ..⟩

theorem centred_zero_smul (n : Space) : centred ((0 : ℝ) • n) = (0, 0) := by simp [centred]

theorem up_charge_length_point : up_charge_length up_shells = 0 := by simp [up_charge_length]

theorem chargeResidual_point (t : ℕ) :
    chargeResidual t up_shells = onShells (connected seriesFun) (up_charge_length t) 0 := by
  ext
  --> x✝¹ : Space × Space;  x✝ : Space
  --> ⊢ chargeResidual t up_shells x✝¹ x✝ = onShells (connected seriesFun) (up_charge_length t) 0 x✝¹ x✝
  simp only [chargeResidual, onShells, reduced, spinReduced, up_charge_length_point,
    centred_zero_smul, coherent_point, seasOf_first]
  simp [up_several_weight, connected, up_second, up_dipoles]

namespace PieceChecks

variable (H : PieceChecks) {a s t m : ℕ} {f g : Space → ℂ}
include H

/-- Shell `a` responds to `f` as it does to member `m`. -/
abbrev Answers (a m : ℕ) (f : Space → ℂ) : Prop :=
  Responds 3 up_response_eta up_response_degree (H.charge a) f (up_response a m)
    (up_response_bound a m 0) (up_response_bound a m 1) (up_response_bound a m 2)

theorem charge_point : H.charge up_shells = fun _ _ => 1 := by simp [ChargeChecks.charge]

theorem isHalfRule : IsHalfRule 3 := (H.sea.onGrid H.sea.factors.1 (by omega : 1 ≤ 3)).momentum

/-- The error of cutting a member off at its window. -/
theorem normLe_sub_piece (P : IsListed 1 m) :
    NormLe volume (fun z => member m z - piece m z) (up_profile_fade (m / 2)) :=
  (P.outside H.sea.members.1).congr (congrFun (Set.indicator_compl ..))

/-- The values at the nodes bound the size and the slope of each charge, except the point. -/
theorem isSampled (ht : t < up_charges) (ne : t ≠ up_shells) :
    IsSampled (2 * up_theta_tube) (up_charge_peak t) (H.charge t) (up_charge_slope t) := by
  refine ⟨H.isCharge t, H.conj_charge t, H.charge_zero ne, fun p hp => ?_⟩
  --> p : ℕ;  hp : p < 2
  --> ⊢ ∀ (q : Space), NormLe 𝕊 (fun x => ⋯.charge t (↑x) q) (up_charge_slope t p * ‖q‖ ^ p)
  obtain ⟨pos, le⟩ := up_node_slope_spec t p (up_charge_count + 1)
  --> pos : 0 < up_node_slope (up_charge_count + 1) t p
  --> le : ∀ j < up_charge_count + 1, up_charge_size t j / midNode up_charge_step j ^ p ≤ up_node_slope (up_charge_count + 1) t p
  have hΔ := H.rule.1
  --> hΔ : 0 < up_charge_step
  refine (H.isCharge t).normLe_of_nodes (ℓ := up_slope_level t p) (H.charge_zero ne) hp hΔ
    (le_max_left ..) (H.hidden t ht p hp)
    ((div_le_iff₀' pos).1 ((le_exp_log _).trans (exp_le_exp.2 (le_max_right ..)))) fun j =>
      (H.sizes t j).mono (((div_le_iff₀ (pow_pos (midNode_pos hΔ _) p)).1
        (le _ (Nat.lt_succ_of_le (min_le_right ..)))).trans ?_)
  --> j : ℕ
  --> ⊢ up_node_slope (up_charge_count + 1) t p * midNode up_charge_step (min j up_charge_count) ^ p ≤ up_node_slope (up_charge_count + 1) t p * midNode up_charge_step j ^ p
  unfold midNode
  --> ⊢ … * (up_charge_step * (1 / 2 + ↑(min j up_charge_count))) ^ p ≤ … * (up_charge_step * (1 / 2 + ↑j)) ^ p
  gcongr
  --> ⊢ min j up_charge_count ≤ j
  exact min_le_left ..

section Shell

variable (ha : a < up_shells)
include ha

theorem shell : IsSampled (2 * up_theta_tube) (up_charge_peak a) (H.charge a) (up_charge_slope a) :=
  H.isSampled (Nat.lt_add_right _ ha) ha.ne

/-- The table of a function gives the response of each shell's charge to it, and to any windowed
function within a rounding error of it. -/
theorem answers (h : HasTableOf m f) (hg : IsWindowed g)
    (near : NormLe volume (fun x => f x - g x) up_ulp) : H.Answers a m g := by
  obtain ⟨φ, ε, ρ, hφ, T, e, rest⟩ := h
  --> φ : Space → ℝ;  ε ρ : ℝ;  hφ : HasTransform (up_extent 3) f (fun x => ↑(φ x)) ε
  --> T : IsTable 3 (up_spectrum_degree 1) φ (wave 0 0 (up_profile_size (m / 2)) (up_profile (m / 2))) (up_spectrum_growth (m / 2)) ρ (up_profile_norm (m / 2))
  --> e : ε + ρ = up_profile_error (m / 2)
  --> rest : ∫ (x : Space), ‖(f - synth (up_extent 3) fun x => ↑(φ x)) x‖ ^ 2 ≤ up_profile_rest (m / 2)
  obtain ⟨h₀, h₁, hB, hκ⟩ := H.ellipse
  --> h₀ : 0 < up_response_eta;  h₁ : up_response_eta ≤ up_half_eta 3;  hB : 0 ≤ up_response_degree
  --> hκ : up_response_band * ((rexp up_response_eta - rexp (-up_response_eta)) / 2) ≤ 2 * up_theta_tube
  replace rest :=
    ((NormLe.mk (hφ.1.sub (hasTransform_synth _ hφ.2).1) (sqrt_le_sqrt rest)).sub near).congr
      fun _ => sub_sub_sub_cancel_left ..
  --> rest : NormLe volume (fun x => g x - synth (up_extent 3) (fun x => ↑(φ x)) x) (√(up_profile_rest (m / 2)) + up_ulp)
  replace hφ := hφ.of_near near
  --> hφ : HasTransform (up_extent 3) g (fun x => ↑(φ x)) (ε + up_ulp)
  refine (H.shell ha).responds (L := up_charge_degrees) (v := up_wide_charge a)
    (T := fun j => up_charge_rest a (up_charge_count + j))
    (ε := fun j => up_charge_error a (up_charge_count + j))
    ⟨φ, _, ρ, hφ, T, (add_right_comm ..).trans (congrArg (· + _) e), le_rfl⟩
    ((normLe_compl_ball hg.3 hφ.1 hφ.2 _).mono rest.2) hg ⟨h₀, h₁⟩ hB (by rwa [sinh_eq])
    (H.degree a ha) fun j hj => ?_
  --> j : ℕ;  hj : j < up_half_size 3
  --> ⊢ HasWaves ((⋯.charge a).profile (up_half_radius 3 j)) up_charge_degrees (fun x => ↑(up_wide_charge a j x)) (up_charge_rest a (up_charge_count + j)) (up_charge_error a (up_charge_count + j))
  have := H.hasWaves ha (Nat.add_lt_add_left (H.wide ▸ hj) up_charge_count)
  --> this : HasWaves ((⋯.charge a).profile (up_charge_number (up_charge_count + j))) up_charge_degrees (fun x => ↑(up_charge_wave a (up_charge_count + j) x)) (up_charge_rest a (up_charge_count + j)) (up_charge_error a (up_charge_count + j))
  rwa [up_charge_number, ite_eq_right (by omega), Nat.add_sub_cancel_left, H.wide] at this

theorem answers_piece (P : IsPlain 1 m) : H.Answers a m (piece m) :=
  H.answers ha P.isSpectrum (IsAxisymmetric.window P.axial P.continuous _)
    ((NormLe.zero.mono up_ulp_pos.le).congr fun _ => (sub_self _).symm)

end Shell

section Dipole

variable (ha : a < up_dipoles)
include ha

theorem norm_ownDet_sub_le :
    ‖ownDet (seasOf a) seriesFun (up_dipole_length a) - up_det a‖ ≤ up_det_error a :=
  (H.sea.isSolved ha).det

/-- The member for the transition density, and its error. -/
theorem transition (hs : s < 2) :
    IsPlain 1 (up_transition a s) ∧
    NormLe volume (fun x =>
        transitionDensity (seasOf a s) (kickOf seriesFun a s) x - member (up_transition a s) x)
      (up_transition_error a s) := by
  refine ⟨H.sea.isPlain (H.sea.shell ha hs) one_ne_zero (by omega) ((H.listed a ha).2 s hs), ?_⟩
  --> ⊢ NormLe volume (fun x => transitionDensity (↑(seasOf a s)) (kickOf seriesFun a s) x - member (up_transition a s) x) (up_transition_error a s)
  rw [kickOf_eq a hs, up_transition, funext fun x => ((H.sea.shell ha hs).density x).1]
  --> ⊢ NormLe volume (fun x => transitionDensity (↑(seasOf a s)) (seaKick (2 * a + s)) x - transitionForm (seaBasis (seaOf (2 * a + s))) (2 * a + s) x) (up_transition_error a s)
  exact (H.sea.isProblem ha hs).normLe_transition.casesOn .mk

/-- The members for the local approximation of the amplitude. -/
theorem isLocal (hs : s < 2) :
    IsLocal (seasOf a s) (kickOf seriesFun a s) (member (up_field a s))
      (member (up_density a s)) (up_amplitude a s) (up_square a s) (up_nonlocal a s)
      (up_field_size a s) (up_density_error a s) :=
  kickOf_eq a hs ▸ H.sea.isLocal ha hs

/-- A density may be cut off at the edge of the window. -/
theorem cut (hs : s < 2) (z : ℝ) {ε : ℝ} :
    letI σ (x) := transitionDensity (seasOf a s) (kickOf seriesFun a s) x -
      z * linearDensity (seasOf a s) (member (up_field a s)) x
    NormLe volume (fun x => σ x - f x) ε →
    NormLe volume (fun x => σ x - (ball 0 (up_extent 2)).indicator f x) (up_cut_error a s z ε) := by
  have h := H.isLocal ha hs
  --> h : IsLocal (seasOf a s) (kickOf seriesFun a s) (member (up_field a s)) (member (up_density a s)) (up_amplitude a s) (up_square a s) (up_nonlocal a s) (up_field_size a s) (up_density_error a s)
  rw [up_cut_error, up_sea_eq]
  refine h.window (F := fun p => |up_dipole_length a| ^ p * up_cloud_norm up_piece_gap s p)
    (G := fun p => up_spin_density * (|up_dipole_length a| ^ p * up_spread_decay up_piece_gap s p))
    (norm_seaInverse_le h.weak h.isGentle.norm_excitation_le ((H.mild a ha).weak s hs))
    (fun x => ?_) measurableSet_ball (abs_nonneg _) (abs_nonneg _)
    fun p hp => outerNormLe_kick_outside H.strips hs hp (H.fits _ (lt_up_dipoles.1 ha))
  --> x : Space
  --> ⊢ ‖kickOf seriesFun a s x - 1 - ↑z * member (up_field a s) x‖ ≤ |1 - z * up_field_weight (2 * a + s) 1| * ‖kickOf seriesFun a s x - 1‖ ^ 1 + |z * (up_field_weight (2 * a + s) 1 - up_field_weight (2 * a + s) 0) / 2| * ‖kickOf seriesFun a s x - 1‖ ^ 2
  rw [up_field, up_wide, (H.sea.shell ha hs).member_field one_ne_zero, localField, ← kickOf_eq a hs]
  --> ⊢ ‖kickOf seriesFun a s x - 1 - ↑z * mix (up_field_weight (2 * a + s)) (kickOf (fun s => (series s).eval) a s x - 1)‖ ≤ …
  exact norm_sub_mix_le (h.weak.norm_eq x) ..

/-- The errors of the entry, and of the change of density. -/
theorem change_spec :
    ‖anyEntry a - up_entry a‖ ≤ up_own_error a ∧
    NormLe volume (fun t =>
      (ball 0 (up_extent 2)).indicator
          (pointField (seasOf a) seriesFun (upright (up_dipole_length a))) t -
        (up_entry a * (piece (up_transition a 0) t + piece (up_transition a 1) t) +
          (-1 : ℝ) * piece (up_exchange_hole a) t)) (up_change_misfit a) := by
  have P := H.sea.ownProblem ha
  --> P : IsProblem (seaBasis (seaOf (2 * a))) (2 * a)
  have G : OnGrid (2 * a) 0 := H.sea.shell ha two_pos
  have kick : kickOf seriesFun a 0 = seaKick (2 * a) := kickOf_eq a two_pos
  have dressed := (H.sea.isSolved ha).dressed
  -- The solver's dressed holes give the entry and the exchange hole.
  --> dressed : AreDressed (seasOf a 0) (kickOf (fun s => (series s).eval) a 0) (upright (up_dipole_length a)) (dressedPart a 0 + I • dressedPart a 1) (dressedPart a 0 - I • dressedPart a 1) (up_entry a) (up_dressing a) (up_probe_error a)
  obtain ⟨entry, hole⟩ := dressed.errors (u := kickOf seriesFun a 0)
    ((H.mild a ha).gentle 0 two_pos) ((H.mild a ha).weak 0 two_pos)
  --> entry : ‖green (↑(seasOf a 0)) (kickOf seriesFun a 0) (upright (up_dipole_length a)).1 (upright (up_dipole_length a)).2 - ↑(up_entry a)‖ ≤ 1 / √(1 - up_amplitude a 0 ^ 2) * (up_probe_error a + up_probe_error a + up_probe_error a * up_probe_error a) + up_probe_error a
  have own := (H.mild a ha).hole.entry
  --> own : ‖ownEntry (↑(seasOf a 0)) seriesFun (upright (up_dipole_length a))‖ ≤ up_solved_entry a
  rw [anyEntry, up_any_length, (H.solved rfl (lt_up_dipoles.1 ha)).2]
  --> ⊢ ‖ownEntry (↑(seasOf a 0)) seriesFun (upright (up_dipole_length a)) - ↑(up_entry a)‖ ≤ up_own_error a ∧ …
  have density {s} (hs : s < 2) := (H.transition ha hs).2
  --> density : ∀ {s : ℕ}, s < 2 → NormLe volume (fun x => transitionDensity (↑(seasOf a s)) (kickOf seriesFun a s) x - member (up_transition a s) x) (up_transition_error a s)
  have size {s} (hs : s < 2) := (H.transition ha hs).1.inside H.sea.members.1
  -- Both holes are tabulated through their even and odd parts.
  --> size : ∀ {s : ℕ}, s < 2 → NormLe volume ((ball 0 (up_extent (2 * 1))).indicator (member (up_transition a s))) (up_window_norm (up_transition a s / 2))
  have probe (z) (hz : z < 2) (x) : member (up_member (2 * a) 0 (up_vectors (2 * a) + z) 0 0 0) x =
      inner ℂ (fermiVec (seasOf a 0) x) (dressedPart a z) := by
    rw [seasOf, add_zero, (G.member_spec (by omega) (by omega) two_pos).2.2.2,
      G.vector_value two_pos, P.order_extra (n := z)]
    --> ⊢ revolve 0 0 (if 0 = 0 then vectorProfile (2 * a) (up_vectors (2 * a) + z) else codedProfile (2 * a) (up_vectors (2 * a) + z) 0) x = revolve 0 0 (vectorProfile (2 * a) (up_vectors (2 * a) + z)) x
    rfl
  rw [← up_sea_eq] at hole
  -- Add the errors of the two transition densities, of the exchange hole, and of the entry.
  refine ⟨entry, ((((((density two_pos).add (density one_lt_two)).const_mul own).sub hole).indicator
    (measurableSet_ball (x := 0) (ε := up_extent 2))).add
    (((size two_pos).add (size one_lt_two)).const_mul entry)).congr fun t => ?_⟩
  --> t : Space  ⊢ (long)
  simp only [piece, Set.indicator, Nat.reduceMul]
  split_ifs
  --> h✝ : t ∈ ball 0 (up_extent 2)  ⊢ (long)
  · rw [up_exchange_hole, G.source t, probe 0 two_pos, probe 1 one_lt_two, ← kick]
    simp only [pointField, ownEntry, kickOf, exchangeHole, inner_add_right, inner_sub_right,
      inner_smul_right]
    push_cast
    ring_nf
    rw [Complex.I_sq]; ring
  --> h✝ : t ∉ ball 0 (up_extent 2)
  --> ⊢ 0 + (green (↑(seasOf a 0)) (kickOf seriesFun a 0) (upright (up_dipole_length a)).1 (upright (up_dipole_length a)).2 - ↑(up_entry a)) * (0 + 0) = 0 - (↑(up_entry a) * (0 + 0) + ↑(-1) * 0)
  · simp

/-- The tables give a function `f` that is near the change of density, and the response to it. -/
theorem exists_change :
    letI z := ownDet (seasOf a) seriesFun (up_dipole_length a) / up_sea
    letI Φ := pointField (seasOf a) seriesFun (upright (up_dipole_length a))
    ∃ f ε, IsWindowed f ∧
      NormLe volume (fun t => z * ((ball 0 (up_extent 2)).indicator Φ t - f t)) ε ∧
      up_coulomb_norm (a / up_spins) up_shells 0 * ε +
        ‖z * (√8 * ∫ k in .Ioi 0, (H.charge (a / up_spins)).response (unitHat f) k) -
          up_change_energy a‖ ≤ up_change_loss a := by
  have hρ := H.isCharge (a / up_spins)
  --> hρ : IsCharge (2 * up_theta_tube) (up_charge_peak (a / up_spins)) (⋯.charge (a / up_spins))
  have density {s} (hs : s < 2) := H.answers_piece (lt_up_dipoles.1 ha) (H.transition ha hs).1
  -- Within the window, the change of density is a sum of three tabulated functions.
  --> density : ∀ {s : ℕ}, s < 2 → H.Answers (a / up_spins) (up_transition a s) (piece (up_transition a s))
  obtain ⟨windowed, curve⟩ :=
    (((density two_pos).add (density one_lt_two) hρ).const_mul (up_entry a)).add
      ((H.answers_piece (lt_up_dipoles.1 ha) (m := up_exchange_hole a) (H.sea.isPlain
        (H.sea.shell ha two_pos) one_ne_zero (by omega) (H.listed a ha).1)).const_mul (-1)) hρ
  --> windowed : IsWindowed fun x => ↑(up_entry a) * (piece (up_transition a 0) x + piece (up_transition a 1) x) + ↑(-1) * piece (up_exchange_hole a) x
  have sum := curve.integral H.isHalfRule H.ellipse.2.2.1 H.ellipse.1
  simp only [abs_neg, abs_one, one_mul, neg_one_mul (α := ℝ), curveError, mul_zero, add_zero,
    zero_add, ← one_div] at sum
  change ‖_ - (up_change_sum a : ℂ)‖ ≤ up_change_error a at sum
  --> sum : ‖(∫ (k : ℝ) in Set.Ioi 0, (⋯.charge (a / up_spins)).response (unitHat fun x => ↑(up_entry a) * (piece (up_transition a 0) x + piece (up_transition a 1) x) + ↑(-1) * piece (up_exchange_hole a) x) k) - ↑(up_change_sum a)‖ ≤ up_change_error a
  have det : ‖ownDet (seasOf a) seriesFun (up_dipole_length a) / up_sea - (up_det a / up_sea : ℝ)‖ ≤
      up_det_error a / up_sea := by
    rw [Complex.ofReal_div, ← sub_div, norm_div, Complex.norm_of_nonneg up_sea_pos.le]
    --> ⊢ ‖ownDet (seasOf a) seriesFun (up_dipole_length a) - ↑(up_det a)‖ / up_sea ≤ up_det_error a / up_sea
    exact div_le_div_of_nonneg_right (H.norm_ownDet_sub_le ha) up_sea_pos.le
  have size := (norm_le_insert' _ _).trans (add_le_add (Complex.norm_real _).le det)
  -- We pay for its misfit, and then for the rule and the determinant.
  --> size : ‖ownDet (seasOf a) seriesFun (up_dipole_length a) / ↑up_sea‖ ≤ ‖up_det a / up_sea‖ + up_det_error a / up_sea
  refine ⟨_, _, windowed, (H.change_spec ha).2.const_mul size,
    add_le_add le_rfl <| le_of_eq_of_le (congrArg _ ?_) (norm_add_le_of_le
      (norm_mul_le_of_le size (norm_mul_le_of_le (Complex.norm_of_nonneg (sqrt_nonneg 8)).le sum))
      (norm_mul_le_of_le det (Complex.norm_real (√8 * up_change_sum a)).le))⟩
  simp only [up_change_energy, Complex.ofReal_mul]
  ring

end Dipole

/-- **The energy of a shell and a point.** -/
theorem change_le (ht : t < up_shells) :
    (H.residualEnergy t up_shells).re ≤
      up_change_outside t + ∑ σ ∈ range up_spins,
        (up_change_energy (t * up_spins + σ) + up_change_loss (t * up_spins + σ)) := by
  have length := up_charge_length_shell ht
  --> length : up_charge_length t = up_length t
  have spec (σ : Fin up_spins) := dipole_spec (t := t) σ.2
  --> spec : ∀ (σ : Fin up_spins), (t * up_spins + ↑σ) / up_spins = t ∧ (t < up_shells → t * up_spins + ↑σ < up_dipoles)
  have weak (σ s hs) := seasOf_add .. ▸ ((H.mild _ ((spec σ).2 ht)).gentle s hs).1
  --> weak : ∀ (σ : Fin up_spins), ∀ s < 2, IsWeakKick (↑(seasOf (↑σ) s)) (dipoleKick (seriesFun s) (upright (up_dipole_length (t * up_spins + ↑σ))))
  choose f ε windowed near le using fun σ => H.exists_change ((spec σ).2 ht)
  --> f : Fin up_spins → Space → ℂ;  ε : Fin up_spins → ℝ
  --> windowed : ∀ (σ : Fin up_spins), IsWindowed (f σ)
  --> near : ∀ (σ : Fin up_spins), NormLe volume (fun t_1 => ownDet (seasOf (t * up_spins + ↑σ)) seriesFun (up_dipole_length (t * up_spins + ↑σ)) / ↑up_sea * ((ball 0 (up_extent 2)).indicator (pointField (seasOf (t * up_spins + ↑σ)) seriesFun (upright (up_dipole_length (t * up_spins + ↑σ)))) t_1 - f σ t_1)) (ε σ)
  --> le : ∀ (σ : Fin up_spins), up_coulomb_norm ((t * up_spins + ↑σ) / up_spins) up_shells 0 * ε σ + ‖ownDet (seasOf (t * up_spins + ↑σ)) seriesFun (up_dipole_length (t * up_spins + ↑σ)) / ↑up_sea * (↑√8 * ∫ (k : ℝ) in Set.Ioi 0, (⋯.charge ((t * up_spins + ↑σ) / up_spins)).response (unitHat (f σ)) k) - ↑(up_change_energy (t * up_spins + ↑σ))‖ ≤ up_change_loss (t * up_spins + ↑σ)
  simp only [up_dipole_length, (spec _).1, seasOf_add] at near le weak
  --> near : ∀ (σ : Fin up_spins), NormLe volume (fun t_1 => ownDet (seasOf ↑σ) seriesFun (up_length t) / ↑up_sea * ((ball 0 (up_extent 2)).indicator (pointField (seasOf ↑σ) seriesFun (upright (up_length t))) t_1 - f σ t_1)) (ε σ)
  --> le : ∀ (σ : Fin up_spins), up_coulomb_norm t up_shells 0 * ε σ + ‖ownDet (seasOf ↑σ) seriesFun (up_length t) / ↑up_sea * (↑√8 * ∫ (k : ℝ) in Set.Ioi 0, (⋯.charge t).response (unitHat (f σ)) k) - …‖ ≤ up_change_loss (t * up_spins + ↑σ)
  --> weak : ∀ (σ : Fin up_spins), ∀ s < 2, IsWeakKick (↑(seasOf (↑σ) s)) (dipoleKick (seriesFun s) (upright (up_length t)))
  have reach := H.charge_point ▸ H.reach ht.ne up_shells
  -- Outside the window we bound all the spins together.
  --> reach : ∀ (X : ℕ), Reach (⋯.charge t) (fun x x_1 => 1) (↑X) (up_coulomb_norm t up_shells X)
  have key := (Complex.re_le_norm _).trans <|
    (H.isCharge t).norm_point_sub_le (H.isFamily t up_shells) windowed (fun n n' r => ?_) near
      (fun n n' => H.normLe t up_shells n n'
        (gap := up_piece_gap) (.inr (by simpa [length, up_charge_length_point] using H.fits t ht)))
      (Nat.cast_zero (R := ℝ) ▸ reach 0) (reach up_piece_gap)
      ((le_add_of_nonneg_right (by positivity)).trans (H.fits t ht))
  --> key : (coupling (⋯.charge t) (fun x x_1 => 1) (chargeResidual t up_shells) - ∑ i, ownDet (seasOf ↑i) seriesFun (up_length t) / ↑up_sea * (↑√8 * ∫ (k : ℝ) in Set.Ioi 0, (⋯.charge t).response (unitHat (f i)) k)).re ≤ up_coulomb_norm t up_shells 0 * ∑ i, ε i + up_coulomb_norm t up_shells up_piece_gap * up_charge_decay t up_shells up_piece_gap
  · replace le := sum_le_sum (s := univ) fun σ _ =>
      (add_le_add le_rfl (Complex.re_le_norm _)).trans (le σ)
    --> le : ∑ i, (up_coulomb_norm t up_shells 0 * ε i + (ownDet (seasOf ↑i) seriesFun (up_length t) / ↑up_sea * (↑√8 * ∫ (k : ℝ) in Set.Ioi 0, (⋯.charge t).response (unitHat (f i)) k) - ↑(up_change_energy (t * up_spins + ↑i))).re) ≤ ∑ i, up_change_loss (t * up_spins + ↑i)
    simp only [WindowChecks.residualEnergy, H.charge_point, up_change_outside, sum_range, mul_sum,
      Complex.sub_re, Complex.re_sum, Complex.ofReal_re, sum_add_distrib,
      sum_sub_distrib] at key le ⊢
    --> key : (coupling (⋯.charge t) (fun x x_1 => 1) (chargeResidual t up_shells)).re - ∑ i, (… * …).re ≤ ∑ i, up_coulomb_norm t up_shells 0 * ε i + …
    --> le : ∑ x, up_coulomb_norm t up_shells 0 * ε x + (∑ x, (ownDet (seasOf ↑x) seriesFun (up_length t) / ↑up_sea * (↑√8 * ∫ (k : ℝ) in Set.Ioi 0, (⋯.charge t).response (unitHat (f x)) k)).re - ∑ x, up_change_energy (t * up_spins + ↑x)) ≤ …
    --> ⊢ (coupling (⋯.charge t) (fun x x_1 => 1) (chargeResidual t up_shells)).re ≤ up_coulomb_norm t up_shells up_piece_gap * up_charge_decay t up_shells up_piece_gap + (∑ i, up_change_energy (t * up_spins + ↑i) + ∑ i, up_change_loss (t * up_spins + ↑i))
    linear_combination key + le
  --> n n' : Dir;  r : Space
  --> ⊢ chargeResidual t up_shells (↑n, ↑n') r = ∑ i, ownDet (seasOf ↑i) seriesFun (up_length t) / ↑up_sea * pointField (seasOf ↑i) seriesFun (upright (up_length t)) ((axisFrame ↑n) (-r))
  simp only [up_sea_eq]
  --> ⊢ … = ∑ x, ownDet (seasOf ↑x) seriesFun (up_length t) / ↑(fermiKernel 1 0) * pointField (seasOf ↑x) seriesFun (upright (up_length t)) ((axisFrame ↑n) (-r))
  refine .trans ?_ ((connected_eq_sum ..).trans
    ((sum_range _).trans (sum_congr rfl fun σ _ => spinConnected_point (weak σ) _)))
  --> ⊢ … = connected seriesFun (upright (up_length t)) ((axisFrame ↑n) (-r), (axisFrame ↑n) (-r))
  rw [← TwoSided.connected_invariant (pose (n, r)) _ _ H.isPairState.central, ← dipole, dipole_pose,
    chargeResidual_point, onShells, centred_zero_smul, length]
  --> ⊢ connected seriesFun ((r, r) + centred (up_length t • (↑n, ↑n').1)) (0, 0) = connected seriesFun (((↑n, r).2, (↑n, r).2) + centred (up_length t • (axisFrame (↑n, r).1) ↑Dir.up)) ((pose (↑n, r)) ….1, (pose (↑n, r)) ((axisFrame ↑n) (-r), (axisFrame ↑n) (-r)).2)
  simp only [pose_apply, axisFrame_up, axisFrame_axisFrame, add_neg_cancel]

/-- **The energy of the point with itself and with the solved shells.** -/
theorem points_le :
    (∑ b ∈ range (up_shells + 1), up_orderings up_shells b * H.residualEnergy up_shells b).re ≤
      up_free_exchange + up_three_point := by
  rw [Complex.re_sum, sum_range_succ_comm]
  --> ⊢ (↑(up_orderings up_shells up_shells) * ⋯.residualEnergy up_shells up_shells).re + ∑ x ∈ range up_shells, (↑(up_orderings up_shells x) * ⋯.residualEnergy up_shells x).re ≤ up_free_exchange + up_three_point
  refine add_le_add ?_ (sum_le_sum fun a ha => ?_)
  --> ⊢ (↑(up_orderings up_shells up_shells) * ⋯.residualEnergy up_shells up_shells).re ≤ up_free_exchange
  · rw [WindowChecks.residualEnergy, H.charge_point, chargeResidual_point, up_charge_length_point,
      coupling_points, sum_congr rfl fun _ h => by rw [seasOf_zero (mem_range.1 h)]]
    --> ⊢ (↑(up_orderings up_shells up_shells) * ↑(-9 * π * ∑ x ∈ range up_spins, ↑(fermi x) ^ 4)).re ≤ up_free_exchange
    simp [up_orderings, up_free_exchange, up_fermi_eq, -Complex.ofReal_pow]
  --> a : ℕ;  ha : a ∈ range up_shells
  --> ⊢ (↑(up_orderings up_shells a) * ⋯.residualEnergy up_shells a).re ≤ 2 * (up_change_outside a + ∑ spin ∈ range up_spins, (up_change_energy (a * up_spins + spin) + up_change_loss (a * up_spins + spin)))
  rw [mem_range] at ha
  --> ha : a < up_shells
  rw [Complex.re_ofReal_mul, up_orderings, ite_eq_right ha.ne', H.residualEnergy_comm]
  --> ⊢ ↑2 * (⋯.residualEnergy a up_shells).re ≤ …
  exact mul_le_mul_of_nonneg_left (H.change_le ha) zero_le_two

end PieceChecks

end Jellium.TwoSided

end Jellium.Upper.TwoSided.Coherent.Tables

section Jellium.Upper.TwoSided.Wake.Crescent

/-!
# The electrons that can absorb a momentum

They fill a crescent of the Fermi ball. We find the first moments of the energy that they gain, and
from these two functions of it that obey Bessel's inequality on the crescent.

The results are `sifts_of_le` and `Sifts.bessel`.
-/

open MeasureTheory Real Set Metric Jellium.Math
open scoped Shortcuts RealInnerProductSpace ComplexConjugate

noncomputable section

namespace Jellium.TwoSided.Wake

/-- The momenta that leave the sea if they absorb `q`. -/
def crescent (q : Space) : Set Space := ball 0 1 \ ball (-q) 1

/-- Twice the energy that the momentum `k` gains if it absorbs `q`. -/
abbrev uptake (q k : Space) : ℝ := 2 * ⟪k, q⟫ + ‖q‖ ^ 2

/-- The share of the crescent in the sea, which is the free structure factor. -/
def crescentShare (r : ℝ) : ℝ := 3 * min r 2 / 4 - min r 2 ^ 3 / 16

/-- The share of the crescent in the sea, with the weight `(uptake / r) ^ 2`. -/
def crescentSquare (r : ℝ) : ℝ :=
  r ^ 2 - min r 2 ^ 2 + 3 * min r 2 / 2 + min r 2 ^ 3 / 4 - min r 2 ^ 5 / 160

/-- On the crescent of `q`, the Gram matrix of two functions of the energy is at most 1. -/
def Sifts (q : Space) (e : ℕ → ℝ → ℝ) : Prop :=
  ∀ z : ℕ → ℂ, ∫ k in crescent q, ‖∑ c ∈ .range 2, z c * e c (uptake q k)‖ ^ 2 ≤
    (2 * π) ^ 3 * ∑ c ∈ .range 2, ‖z c‖ ^ 2

variable {q k ω : Space} {f : ℝ → ℝ} {F : Space → ℂ} {a b : ℝ} {e : ℕ → ℝ → ℝ}

theorem mem_crescent : k ∈ crescent q ↔ ‖k‖ < 1 ∧ 1 ≤ ‖k + q‖ := by simp [crescent, dist_eq_norm]

theorem integrableOn_crescent (h : Continuous F := by fun_prop) : IntegrableOn F (crescent q) :=
  (integrableOn_ball h).mono_set sdiff_subset

theorem normLe_crescent (h : Continuous F) (ha : ∫ k in crescent q, ‖F k‖ ^ 2 ≤ a) :
    NormLe (volume.restrict (crescent q)) F √a :=
  ⟨(normLe_ball 1 h).1.mono_measure (Measure.restrict_mono_set _ sdiff_subset), sqrt_le_sqrt ha⟩

/-- The rest of the sea is symmetric under the exchange of particle and hole. -/
theorem integral_crescent_of_odd (h : Continuous F) (odd : ∀ k, F (-q - k) = -F k) :
    ∫ k in crescent q, F k = ∫ k in ball 0 1, F k := by
  rw [← integral_inter_add_sdiff (t := ball (-q) 1) measurableSet_ball (integrableOn_ball h),
    crescent, right_eq_add, ← CharZero.neg_eq_self_iff, ← integral_neg,
    ← (volume.measurePreserving_sub_left (-q)).setIntegral_preimage_emb
      (MeasurableEquiv.subLeft _).measurableEmbedding]
  --> ⊢ ∫ (x : Space) in (fun t => -q - t) ⁻¹' (ball 0 1 ∩ ball (-q) 1), -F (-q - x) = ∫ (x : Space) in ball 0 1 ∩ ball (-q) 1, F x ∂volume
  simp only [odd, neg_neg]
  --> ⊢ ∫ (x : Space) in …, F x = …
  congr 2 with k
  --> k : Space  ⊢ k ∈ (fun t => -q - t) ⁻¹' (ball 0 1 ∩ ball (-q) 1) ↔ k ∈ ball 0 1 ∩ ball (-q) 1
  simp [dist_eq_norm, and_comm, norm_sub_rev (-q)]

/-- Cutting a cap of the ball into discs. -/
theorem integral_cap (hf : Continuous f) (hω : ‖ω‖ = 1) (ha : a ∈ Icc (-1) 1) :
    ∫ k in {k | a < ⟪k, ω⟫} ∩ ball 0 1, f ⟪k, ω⟫ = ∫ t in a..1, (1 - t ^ 2) * π * f t := by
  let μ (a : ℝ) := (volume.restrict (Ioc a 1)).withDensity fun t => .ofReal ((1 - t ^ 2) * π)
  have weigh {a} (ha : a ∈ Icc (-1) 1) (f : ℝ → ℝ) :
      ∫ t, f t ∂μ a = ∫ t in a..1, (1 - t ^ 2) * π * f t := by
    rw [integral_withDensity_eq_integral_toReal_smul (by fun_prop) (by simp),
      intervalIntegral.integral_of_le ha.2]
    --> ⊢ ∫ (x : ℝ) in Ioc a 1, (ENNReal.ofReal ((1 - x ^ 2) * π)).toReal • f x = ∫ (x : ℝ) in Ioc a 1, (1 - x ^ 2) * π * f x ∂volume
    exact setIntegral_congr_fun measurableSet_Ioc fun t ht => congrArg (· * f t)
      (ENNReal.toReal_ofReal (mul_nonneg (by nlinarith [ha.1, ht.1, ht.2]) pi_nonneg))
  have : IsFiniteMeasure (μ (-1)) :=
    isFiniteMeasure_withDensity_ofReal (Continuous.integrableOn_Ioc (by fun_prop)).2
  have : Fact (volume (ball (0 : Space) 1) < ⊤) := ⟨measure_ball_lt_top⟩
  -- The heights of the ball's points have the density `π (1 - t²)`.
  have law : (volume.restrict (ball 0 1)).map (⟪·, ω⟫) = μ (-1) :=
    ext_of_forall_integral_eq_of_IsFiniteMeasure fun f => by
      --> hf : Continuous f✝;  f : BoundedContinuousFunction ℝ ℝ
      --> ⊢ ∫ (x : ℝ), f x ∂Measure.map (fun x => ⟪x, ω⟫) (volume.restrict (ball 0 1)) = ∫ (x : ℝ), f x ∂μ (-1)
      rw [integral_map (by fun_prop) (by fun_prop), weigh (by simp)]
      --> ⊢ ∫ (x : Space) in ball 0 1, f ⟪x, ω⟫ = ∫ (t : ℝ) in -1..1, (1 - t ^ 2) * π * f t
      simpa [hω] using integral_ball_comp_inner zero_le_one f.continuous ω
  have key := congr(∫ t in Ioi a, f t ∂$law)
  --> key : ∫ (t : ℝ) in Ioi a, f t ∂Measure.map (fun x => ⟪x, ω⟫) (volume.restrict (ball 0 1)) = ∫ (t : ℝ) in Ioi a, f t ∂μ (-1)
  rwa [setIntegral_map measurableSet_Ioi (by fun_prop) (by fun_prop),
    restrict_withDensity measurableSet_Ioi, Measure.restrict_restrict' measurableSet_ball,
    Measure.restrict_restrict measurableSet_Ioi, inter_comm (Ioi a), Ioc_inter_Ioi,
    max_eq_right ha.1, weigh ha] at key

/-- The crescent is the difference of two caps. -/
theorem integral_crescent (hf : Continuous f) (q : Space) :
    ∫ k in crescent q, f (uptake q k) =
      (∫ t in -(min ‖q‖ 2 / 2)..1, (1 - t ^ 2) * π * f (2 * ‖q‖ * t + ‖q‖ ^ 2)) -
        ∫ t in min ‖q‖ 2 / 2..1, (1 - t ^ 2) * π * f (2 * ‖q‖ * t + -‖q‖ ^ 2) := by
  obtain ⟨ω, hω, e⟩ := Math.exists_unit_smul q
  --> ω : Space;  hω : ‖ω‖ = 1;  e : ‖q‖ • ω = q
  have hq := norm_nonneg q
  --> hq : 0 ≤ ‖q‖
  have along (k) : ⟪k, q⟫ = ‖q‖ * ⟪k, ω⟫ := by rw [← real_inner_smul_right, e]
  have shift (k) : ⟪k + q, ω⟫ = ⟪k, ω⟫ + ‖q‖ := by
    simp [inner_add_left, real_inner_comm ω q, along, hω]
  have le (k) := abs_le.1 ((abs_real_inner_le_norm k ω).trans_eq (by rw [hω, mul_one]))
  --> le : ∀ (k : Space), -‖k‖ ≤ ⟪k, ω⟫ ∧ ⟪k, ω⟫ ≤ ‖k‖
  have side (k) : -‖q‖ < 2 * ⟪k, ω⟫ ∧ ‖k‖ ≤ ‖k + q‖ ∨ 2 * ⟪k, ω⟫ ≤ -‖q‖ ∧ ‖k + q‖ ≤ ‖k‖ := by
    refine (lt_or_ge (-‖q‖) (2 * ⟪k, ω⟫)).imp ?_ ?_ <;>
      refine fun h => ⟨h, le_of_sq_le_sq ?_ (norm_nonneg _)⟩ <;>
      rw [norm_add_sq_real, along] <;> nlinarith only [h, hq]
  rw [← integral_cap (by fun_prop) hω (by grind), ← integral_cap (by fun_prop) hω (by grind),
    eq_sub_iff_add_eq', ← (measurePreserving_add_right volume q).setIntegral_preimage_emb
      (measurableEmbedding_addRight q), eq_comm,
    ← integral_inter_add_sdiff (t := ball (-q) 1)
      measurableSet_ball ((integrableOn_ball (by fun_prop)).mono_set inter_subset_right)]
  --> ⊢ ∫ (x : Space) in {k | -(min ‖q‖ 2 / 2) < ⟪k, ω⟫} ∩ ball 0 1 ∩ ball (-q) 1, f (2 * ‖q‖ * ⟪x, ω⟫ + ‖q‖ ^ 2) ∂volume + ∫ (x : Space) in ({k | -(min ‖q‖ 2 / 2) < ⟪k, ω⟫} ∩ ball 0 1) \ ball (-q) 1, f (2 * ‖q‖ * ⟪x, ω⟫ + ‖q‖ ^ 2) ∂volume = (∫ (x : Space) in (fun x => x + q) ⁻¹' ({k | min ‖q‖ 2 / 2 < ⟪k, ω⟫} ∩ ball 0 1), f (2 * ‖q‖ * ⟪x + q, ω⟫ + -‖q‖ ^ 2)) + …
  congr 3 with k
  any_goals exact congrArg f (by simp only [uptake, shift, along]; ring)
  --> k : Space
  --> ⊢ k ∈ {k | -(min ‖q‖ 2 / 2) < ⟪k, ω⟫} ∩ ball 0 1 ∩ ball (-q) 1 ↔ k ∈ (fun x => x + q) ⁻¹' ({k | min ‖q‖ 2 / 2 < ⟪k, ω⟫} ∩ ball 0 1)
  all_goals
    simp only [mem_crescent, mem_inter_iff, mem_sdiff, mem_preimage, mem_ofPred, mem_ball_iff_norm,
      sub_neg_eq_add, sub_zero, not_lt]
    cases side k <;> cases min_cases ‖q‖ 2 <;> constructor <;> intro <;> and_intros <;>
      linarith [le k, le (k + q), shift k]

/-- **The moments of the energy.** The first is the `f`-sum rule. -/
theorem crescent_moments (q : Space) (x y z : ℝ) :
    ∫ k in crescent q, x + y * uptake q k + z * uptake q k ^ 2 =
      4 * π / 3 * (x * crescentShare ‖q‖ + ‖q‖ ^ 2 * (y + z * crescentSquare ‖q‖)) := by
  have expand (t r s : ℝ) : (1 - t ^ 2) * π * (x + y * (r * t + s) + z * (r * t + s) ^ 2) =
      ∑ n, π * ![x + y * s + z * s ^ 2, r * (y + 2 * z * s), z * r ^ 2] n *
        (t ^ n.1 - t ^ (n.1 + 2)) := by simp [Fin.sum_univ_three]; /-> ⊢ … = π * (x + y * s + z * s ^ 2) * (1 - t ^ 2) + π * (r * (y + 2 * z * s)) * (t - t ^ 3) + π * (z * r ^ 2) * (t ^ 2 - t ^ 4) -/ ring
  rw [integral_crescent (f := fun L => x + y * L + z * L ^ 2) (by fun_prop)]
  --> ⊢ (∫ (t : ℝ) in -(min ‖q‖ 2 / 2)..1, (1 - t ^ 2) * π * (x + y * (2 * ‖q‖ * t + ‖q‖ ^ 2) + z * (2 * ‖q‖ * t + ‖q‖ ^ 2) ^ 2)) - ∫ (t : ℝ) in min ‖q‖ 2 / 2..1, (1 - t ^ 2) * π * (x + y * (2 * ‖q‖ * t + -‖q‖ ^ 2) + z * (2 * ‖q‖ * t + -‖q‖ ^ 2) ^ 2) = …
  simp (disch := intros; exact Continuous.intervalIntegrable (by fun_prop) ..) only [expand,
    intervalIntegral.integral_finsetSum, intervalIntegral.integral_const_mul,
    intervalIntegral.integral_sub, integral_pow]
  obtain h | h := min_choice ‖q‖ 2 <;>
    simp [Fin.sum_univ_three, crescentShare, crescentSquare, h] <;> ring

/-- The process of Gram and Schmidt, with upper bounds in place of the norms. -/
theorem sifts_of_le {ν : ℝ} (hν : ν = 1 / (6 * π ^ 2)) (ha : ν * a ^ 2 * crescentShare ‖q‖ ≤ 1)
    (hb : ν * (‖q‖ * b) ^ 2 * (crescentSquare ‖q‖ - ν * (‖q‖ * a) ^ 2) ≤ 1) (h₀ : ∀ L, e 0 L = a)
    (h₁ : ∀ L, e 1 L = b * (L - ν * (‖q‖ * a) ^ 2)) : Sifts q e := fun z => by
  --> ⊢ ∫ (k : Space) in crescent q, ‖∑ c ∈ Finset.range 2, z c * ↑(e c (uptake q k))‖ ^ 2 ≤ (2 * π) ^ 3 * ∑ c ∈ Finset.range 2, ‖z c‖ ^ 2
  let w := z 0 - (b * ν * ‖q‖ ^ 2 * a) • z 1
  have square (L) : ‖∑ c ∈ .range 2, z c * e c L‖ ^ 2 =
      a ^ 2 * ‖w‖ ^ 2 + 2 * a * b * ⟪w, z 1⟫ * L + b ^ 2 * ‖z 1‖ ^ 2 * L ^ 2 := by
    trans ‖a • w + (b * L) • z 1‖ ^ 2
    --> ⊢ ‖∑ c ∈ Finset.range 2, z c * ↑(e c L)‖ ^ 2 = ‖a • w + (b * L) • z 1‖ ^ 2
    · congr 2; simp [Finset.sum_range_succ, w, h₀, h₁]; /-> ⊢ z 0 * ↑a + z 1 * (↑b * (↑L - ↑ν * (↑‖q‖ * ↑a) ^ 2)) = ↑a * (z 0 - ↑b * ↑ν * ↑‖q‖ ^ 2 * ↑a * z 1) + ↑b * ↑L * z 1 -/ ring
    --> ⊢ ‖a • w + (b * L) • z 1‖ ^ 2 = a ^ 2 * ‖w‖ ^ 2 + 2 * a * b * ⟪w, z 1⟫ * L + b ^ 2 * ‖z 1‖ ^ 2 * L ^ 2
    simp only [norm_add_sq_real, norm_smul, real_inner_smul_left, real_inner_smul_right, mul_pow,
      norm_eq_abs, sq_abs]
    --> ⊢ a ^ 2 * ‖w‖ ^ 2 + 2 * (b * L * (a * ⟪w, z 1⟫)) + b ^ 2 * L ^ 2 * ‖z 1‖ ^ 2 = …
    ring
  simp only [square, crescent_moments]
  --> ⊢ 4 * π / 3 * (a ^ 2 * ‖w‖ ^ 2 * crescentShare ‖q‖ + ‖q‖ ^ 2 * (2 * a * b * ⟪w, z 1⟫ + b ^ 2 * ‖z 1‖ ^ 2 * crescentSquare ‖q‖)) ≤ …
  rw [show 4 * π / 3 = (2 * π) ^ 3 * ν by rw [hν]; field, Finset.sum_range_succ,
    Finset.sum_range_one, eq_add_of_sub_eq (rfl : z 0 - _ = w), norm_add_sq_real, norm_smul,
    real_inner_smul_right, mul_pow ‖_‖, norm_eq_abs, sq_abs]
  --> ⊢ (2 * π) ^ 3 * ν * … ≤ (2 * π) ^ 3 * (‖z 0 - (b * ν * ‖q‖ ^ 2 * a) • z 1‖ ^ 2 + 2 * (b * ν * ‖q‖ ^ 2 * a * ⟪z 0 - (b * ν * ‖q‖ ^ 2 * a) • z 1, z 1⟫) + (b * ν * ‖q‖ ^ 2 * a) ^ 2 * ‖z 1‖ ^ 2 + ‖z 1‖ ^ 2)
  linear_combination (2 * π) ^ 3 * (‖w‖ ^ 2 * ha + ‖z 1‖ ^ 2 * hb)

/-- **Bessel's inequality.** -/
theorem Sifts.bessel (h : Sifts q e) (he : ∀ c, Continuous (e c)) (hF : Continuous F) :
    ∑ c ∈ .range 2, ‖∫ k in crescent q, e c (uptake q k) * F k‖ ^ 2 ≤
      (2 * π) ^ 3 * ∫ k in crescent q, ‖F k‖ ^ 2 := by
  have key := (normLe_crescent
    (by fun_prop) (h fun c => conj (∫ k in crescent q, e c (uptake q k) * F k))).norm_integral_le
    (normLe_crescent hF le_rfl)
  --> key : ‖∫ (x : Space) in crescent q, (∑ c ∈ Finset.range 2, (starRingEnd ℂ) (∫ (k : Space) in crescent q, ↑(e c (uptake q k)) * F k) * ↑(e c (uptake q x))) * F x‖ ≤ √((2 * π) ^ 3 * ∑ c ∈ Finset.range 2, ‖(starRingEnd ℂ) (∫ (k : Space) in crescent q, ↑(e c (uptake q k)) * F k)‖ ^ 2) * √(∫ (k : Space) in crescent q, ‖F k‖ ^ 2)
  simp only [Finset.sum_mul, mul_assoc] at key
  --> key : ‖∫ (x : Space) in crescent q, ∑ x_1 ∈ Finset.range 2, (starRingEnd ℂ) (∫ (k : Space) in crescent q, ↑(e x_1 (uptake q k)) * F k) * (↑(e x_1 (uptake q x)) * F x)‖ ≤ …
  rw [integral_finsetSum _ fun _ _ => integrableOn_crescent, ← sqrt_mul (by positivity),
    le_sqrt (norm_nonneg _) (by positivity)] at key
  --> key : ‖∑ i ∈ Finset.range 2, ∫ (a : Space) in crescent q, (starRingEnd ℂ) (∫ (k : Space) in crescent q, ↑(e i (uptake q k)) * F k) * (↑(e i (uptake q a)) * F a)‖ ^ 2 ≤ … * ∫ (k : Space) in crescent q, ‖F k‖ ^ 2
  simp only [integral_const_mul, Complex.conj_mul', Complex.norm_conj, ← Complex.ofReal_pow,
    ← Complex.ofReal_sum, Complex.norm_real, norm_eq_abs, sq_abs] at key
  --> key : (∑ i ∈ Finset.range 2, ‖∫ (k : Space) in crescent q, ↑(e i (uptake q k)) * F k‖ ^ 2) ^ 2 ≤ ((2 * π) ^ 3 * ∑ i ∈ Finset.range 2, ‖∫ (k : Space) in crescent q, ↑(e i (uptake q k)) * F k‖ ^ 2) * …
  nlinarith only [key, show 0 ≤ (2 * π) ^ 3 * ∫ k in crescent q, ‖F k‖ ^ 2 by positivity]

end Jellium.TwoSided.Wake

end

end Jellium.Upper.TwoSided.Wake.Crescent

section Jellium.Upper.TwoSided.Wake.Symbols

/-!
# Amplitudes in momentum space

An operator turns the plane wave `k` into a function `a · k`, which we call its symbol. The part
that leaves the sea has a continuous kernel in momentum space. If we sum this over all the pairs
with a given momentum, we find the transform of the density, and weights give other densities.

The results are `IsSymbol.hasTransform` and `Scatters.lintegral_le`.
-/

open MeasureTheory Real Metric Jellium.Kick Jellium.Math Jellium.TwoSided.Sea Jellium.Dipoles
open scoped Shortcuts RealInnerProductSpace

noncomputable section

namespace Jellium.TwoSided.Wake

section Definitions

variable (N : Orbital →L[ℂ] Orbital) (e : ℝ → ℝ → ℝ) (a : Space → Space → ℂ)

/-- A continuous family of functions with an integrable bound. -/
structure IsSymbol : Prop where
  continuous : Continuous ↿a
  dominated : ∃ w : Space → ℝ, Integrable w ∧ ∀ x k, ‖a x k‖ ≤ w x

/-- On the sea, `N` is the operator with the symbol `a`, less its part in the sea. -/
structure Scatters : Prop extends IsSymbol a where
  isHS : IsHS N
  column y : ∃ v : Orbital,
    (v.toFun =ᵐ[volume] fun x => synth 1 (a x) (-y)) ∧ N (fermiVec 1 y) = (1 - fermiProj 1) v

/-- The diagonal of `N`. -/
def symbolDensity (x : Space) : ℂ :=
  synth 1 (a x) (-x) - ∫ z, synth 1 (a z) (-x) * fermiKernel 1 (z - x)

/-- The amplitude to go from `k` to `p`. -/
def transfer (p k : Space) : ℂ := unitHat (a · k) p

/-- The sum of `transfer` over the pairs of momentum `q`, with a weight `e` that depends on their
energy. -/
def sifted (q : Space) : ℂ := 𝔰 * ∫ k in crescent q, e ‖q‖ (uptake q k) * transfer a (k + q) k

/-- The symbol after a rigid motion. -/
def movedSymbol (g : RigidMotion) (x k : Space) : ℂ :=
  a (g.symm x) (g.linearIsometryEquiv.symm k) * cis ⟪g 0, k⟫

end Definitions

variable {N N' : Orbital →L[ℂ] Orbital} {e : ℝ → ℝ → ℝ} {a b F : Space → Space → ℂ} {K : ℝ}
  {f : Space → ℂ}

/-- Plancherel's theorem, for the momenta above the Fermi surface. -/
theorem normLe_outside {v : Orbital} (hi : Integrable f) (e : v.toFun =ᵐ[volume] f) :
    NormLe (volume.restrict (ball 0 1)ᶜ) (unitHat f) ‖(1 - fermiProj 1) v‖ := by
  have square {v : Orbital} {f} (e : v.toFun =ᵐ[volume] f) : ‖v‖ ^ 2 = ∫ x, ‖f x‖ ^ 2 :=
    v.norm_sq_eq.trans (integral_congr_ae (e.fun_comp (‖·‖ ^ 2)))
  have all := normLe_unitHat ⟨v.memLp.ae_eq e, (sqrt_le_left (norm_nonneg v)).2 (square e).ge⟩ hi
  --> all : NormLe volume (unitHat f) ‖v‖
  refine ⟨all.1.restrict _, (sqrt_le_left (norm_nonneg _)).2 ?_⟩
  --> ⊢ ∫ (x : Space) in (ball 0 1)ᶜ, ‖unitHat f x‖ ^ 2 ≤ ‖(1 - fermiProj 1) v‖ ^ 2
  rw [setIntegral_compl measurableSet_ball all.integrable_sq, norm_outside_sq (kF := .one),
    square (toFun_fermiProj 1 v), ← integral_norm_synth_sq (continuous_unitHat hi)]
  --> ⊢ (∫ (x : Space), ‖unitHat f x‖ ^ 2) - ∫ (x : Space), ‖synth 1 (unitHat f) x‖ ^ 2 ≤ ‖v‖ ^ 2 - ∫ (x : Space), ‖inner ℂ (fermiVec 1 x) v‖ ^ 2
  simp only [← pairing_fermiVec, pairing_comm _ v, pairing_eq_integral e (toFun_fermiVec ..),
    integral_mul_fermiKernel _ hi, sub_le_sub_iff_right, all.integral_le]

theorem integrable_balls {F : Space × Space → ℂ} (h : Continuous F := by fun_prop) :
    Integrable F ((volume.restrict (ball 0 K)).prod (volume.restrict (ball 0 1))) := by
  rw [Measure.prod_restrict]
  --> ⊢ Integrable F ((volume.prod volume).restrict (ball 0 K ×ˢ ball 0 1))
  exact (h.continuousOn.integrableOn_compact
    (isBounded_ball.prod isBounded_ball).isCompact_closure).mono_set subset_closure

/-- The crescent has sharp edges, but they have no volume, so a sum over its pairs still depends
continuously on their momentum. -/
theorem continuous_integral_crescent (h : Continuous ↿F) :
    Continuous fun q => ∫ k in crescent q, F q k := by
  simp only [crescent, Set.sdiff_eq, ← setIntegral_indicator measurableSet_ball.compl]
  --> ⊢ Continuous fun q => ∫ (x : Space) in ball 0 1, (ball (-q) 1)ᶜ.indicator (F q) x
  refine continuous_iff_continuousAt.2 fun q => ?_
  --> q : Space  ⊢ ContinuousAt (fun q => ∫ (x : Space) in ball 0 1, (ball (-q) 1)ᶜ.indicator (F q) x) q
  obtain ⟨C, hC⟩ :=
    ((isCompact_closedBall q 1).prod (isCompact_closedBall 0 1)).exists_bound_of_continuousOn
      h.continuousOn
  --> C : ℝ;  hC : ∀ x ∈ closedBall q 1 ×ˢ closedBall 0 1, ‖↿F x‖ ≤ C
  refine continuousAt_of_dominated
    (.of_forall fun _ => .indicator (by fun_prop) measurableSet_ball.compl)
    (Filter.eventually_of_mem (closedBall_mem_nhds q one_pos) fun p hp =>
      ae_restrict_of_forall_mem measurableSet_ball fun k h =>
        (norm_indicator_le_norm_self ..).trans (hC (p, k) ⟨hp, ball_subset_closedBall h⟩))
    (integrableOn_ball continuous_const) (ae_restrict_of_ae
      ((measure_eq_zero_iff_ae_notMem.1 (Measure.addHaar_sphere volume (-q) 1)).mono
        fun k hk => ?_))
  --> k : Space;  hk : k ∉ sphere (-q) 1  ⊢ ContinuousAt (fun x => (ball (-x) 1)ᶜ.indicator (F x) k) q
  exact ContinuousOn.continuousAt_indicator (s := {p | dist k (-p) < 1}ᶜ) (f := (F · k))
    (by fun_prop) fun h => hk (frontier_lt_subset_eq (f := (dist k <| -·)) (by fun_prop)
      continuous_const ((frontier_compl _).subset h))

/-- Two momenta of the sea, by their difference. -/
theorem integral_ball_ball (hK : 2 ≤ K) (h : Continuous ↿F) :
    ∫ p in ball 0 1, ∫ k in ball 0 1, F p k =
      ∫ q in ball 0 K, ∫ k in ball 0 1 ∩ ball (-q) 1, F (k + q) k := by
  simp only [← setIntegral_indicator measurableSet_ball]
  --> ⊢ … = ∫ (q : Space) in ball 0 K, ∫ (x : Space) in ball 0 1, (ball (-q) 1).indicator (fun k => F (k + q) k) x
  rw [integral_integral_swap integrable_balls, eq_comm, integral_integral_swap]
  swap
  --> ⊢ Integrable (Function.uncurry fun q => (ball (-q) 1).indicator fun k => F (k + q) k) ((volume.restrict (ball 0 K)).prod (volume.restrict (ball 0 1)))
  · exact (integrable_balls (F := fun p => F (p.2 + p.1) p.2)).indicator
      (s := {p | dist p.2 (-p.1) < 1}) (measurableSet_lt (by fun_prop) measurable_const)
  --> ⊢ ∫ (y : Space) in ball 0 1, ∫ (x : Space) in ball 0 K, (ball (-x) 1).indicator (fun k => F (k + x) k) y = ∫ (y : Space) (x : Space) in ball 0 1, F x y
  refine setIntegral_congr_fun measurableSet_ball fun k hk => ?_
  --> k : Space;  hk : k ∈ ball 0 1
  --> ⊢ ∫ (x : Space) in ball 0 K, (ball (-x) 1).indicator (fun k => F (k + x) k) k = ∫ (x : Space) in ball 0 1, F x k
  simp only [← integral_indicator measurableSet_ball]
  --> ⊢ ∫ (x : Space), (ball 0 K).indicator (fun x => …) x = ∫ (x : Space), (ball 0 1).indicator (fun x => F x k) x
  refine .trans (congrArg _ (funext fun q => ?_)) (integral_add_left_eq_self _ k)
  --> q : Space  ⊢ (ball 0 K).indicator … q = (ball 0 1).indicator (fun x => F x k) (k + q)
  simp only [Set.indicator, mem_ball_iff_norm, sub_zero, sub_neg_eq_add] at hk ⊢
  --> hk : ‖k‖ < 1
  --> ⊢ (if ‖q‖ < K then if ‖k + q‖ < 1 then F (k + q) k else 0 else 0) = if ‖k + q‖ < 1 then F (k + q) k else 0
  split_ifs <;> first | rfl | linarith [norm_le_add_norm_add' k q]

/-- A rigid motion turns a projection, and multiplies it by a plane wave. -/
theorem sifted_moved (g : RigidMotion) (q : Space) :
    sifted e (movedSymbol a g) q = sifted e a (g.linearIsometryEquiv.symm q) * cis ⟪g 0, -q⟫ := by
  obtain ⟨q, rfl⟩ := g.linearIsometryEquiv.surjective q
  --> ⊢ sifted e (movedSymbol a g) (… q) = sifted e a ((AffineIsometryEquiv.linearIsometryEquiv g).symm ((AffineIsometryEquiv.linearIsometryEquiv g) q)) * cis ⟪g 0, -(AffineIsometryEquiv.linearIsometryEquiv g) q⟫
  rw [sifted, sifted, mul_assoc, ← integral_mul_const, LinearIsometryEquiv.symm_apply_apply,
    ← g.linearIsometryEquiv.measurePreserving.setIntegral_preimage_emb
      g.linearIsometryEquiv.toHomeomorph.measurableEmbedding]
  congr 3 with k
  --> k : Space  ⊢ k ∈ ⇑… ⁻¹' crescent … ↔ k ∈ crescent q
  · simp [mem_crescent, ← map_add]
  --> k : Space
  --> ⊢ ↑(e ‖…‖ (uptake ((AffineIsometryEquiv.linearIsometryEquiv g) q) ((AffineIsometryEquiv.linearIsometryEquiv g) k))) * transfer (movedSymbol a g) ((AffineIsometryEquiv.linearIsometryEquiv g) k + (AffineIsometryEquiv.linearIsometryEquiv g) q) ((AffineIsometryEquiv.linearIsometryEquiv g) k) = ↑(e ‖q‖ (uptake q k)) * transfer a (k + q) k * cis ⟪g 0, -(AffineIsometryEquiv.linearIsometryEquiv g) q⟫
  simp only [uptake, LinearIsometryEquiv.norm_map, LinearIsometryEquiv.inner_map_map, transfer,
    unitHat_eq, mul_assoc (e _ _ : ℂ), ← integral_mul_const (cis _)]
  --> ⊢ ↑(e ‖q‖ (2 * ⟪k, q⟫ + ‖q‖ ^ 2)) * ∫ (x : Space), movedSymbol a g x … * (↑(√((2 * π) ^ 3))⁻¹ * cis ⟪x, -…⟫) = ↑(e ‖q‖ (2 * ⟪k, q⟫ + ‖q‖ ^ 2)) * ∫ (a_1 : Space), a a_1 k * (↑(√((2 * π) ^ 3))⁻¹ * cis ⟪a_1, -(k + q)⟫) * …
  rw [← integral_motion g]
  --> ⊢ ↑(e ‖q‖ (2 * ⟪k, q⟫ + ‖q‖ ^ 2)) * ∫ (x : Space), movedSymbol a g (g x) … * (↑(√((2 * π) ^ 3))⁻¹ * cis ⟪g x, …⟫) = …
  congr 2 with x
  --> x : Space  ⊢ … = a x k * (↑(√((2 * π) ^ 3))⁻¹ * cis ⟪x, -(k + q)⟫) * …
  simp only [movedSymbol, g.symm_apply_apply, LinearIsometryEquiv.symm_apply_apply, mul_assoc,
    mul_left_comm (cis _) 𝔰, ← cis_add]
  --> ⊢ a x k * (↑(√((2 * π) ^ 3))⁻¹ * cis (⟪g 0, …⟫ + ⟪g x, -(… k + …)⟫)) = a x k * (↑(√((2 * π) ^ 3))⁻¹ * cis (⟪x, -(k + q)⟫ + ⟪g 0, -(AffineIsometryEquiv.linearIsometryEquiv g) q⟫))
  congr 3
  --> ⊢ … + … = ⟪x, -(k + q)⟫ + …
  simp only [motion_apply g x, inner_add_left, inner_add_right, inner_neg_right,
    LinearIsometryEquiv.inner_map_map]
  --> ⊢ … + -(⟪g 0, …⟫ + ⟪x, k⟫ + (⟪g 0, …⟫ + ⟪x, q⟫)) = -(⟪x, k⟫ + ⟪x, q⟫) + -⟪g 0, …⟫
  ring

theorem isSymbol_mul {C : ℝ} (hi : Integrable f) (hC : ∀ x k, ‖F x k‖ ≤ C)
    (h : Continuous fun p : Space × Space => f p.1 * F p.1 p.2 := by fun_prop) :
    IsSymbol fun x k => f x * F x k :=
  ⟨h, _, hi.norm.mul_const C, fun x k => norm_mul_le_of_le le_rfl (hC x k)⟩

namespace IsSymbol

variable (h : IsSymbol a)
include h

theorem integrable (k : Space) : Integrable (a · k) :=
  let ⟨_, _, hw, le⟩ := h
  hw.mono' (by fun_prop) (.of_forall (le · k))

theorem bounded : ∃ C, ∀ p k, ‖transfer a p k‖ ≤ C :=
  let ⟨_, _, hw, le⟩ := h
  ⟨_, fun p k => norm_mul_le_of_le le_rfl (norm_integral_le_of_norm_le hw (by simp [le]))⟩

theorem continuous_transfer : Continuous ↿(transfer a) := by
  obtain ⟨_, w, hw, le⟩ := h
  --> continuous✝ : Continuous ↿a;  w : Space → ℝ;  hw : Integrable w volume
  --> le : ∀ (x k : Space), ‖a x k‖ ≤ w x
  refine .const_mul
      (continuous_of_dominated (fun _ => ?_) (by simp [le]) hw (.of_forall fun _ => ?_)) _ <;>
    fun_prop

theorem continuous_sifted (he : Continuous ↿e) : Continuous (sifted e a) :=
  have := h.continuous_transfer
  (continuous_integral_crescent (by fun_prop)).const_mul _

/-- The transform of the kernel along the graph of `y`. -/
theorem unitHat_synth (y : Space → Space) (hy : Continuous y := by fun_prop) :
    Integrable (fun x => synth 1 (a x) (y x)) ∧
    ∀ p, unitHat (fun x => synth 1 (a x) (y x)) p =
      𝔰 * ∫ k in ball 0 1, unitHat (fun x => a x k * cis ⟪y x, k⟫) p := by
  obtain ⟨_, w, hw, le⟩ := h
  --> continuous✝ : Continuous ↿a;  w : Space → ℝ;  hw : Integrable w volume
  --> le : ∀ (x k : Space), ‖a x k‖ ≤ w x
  have i : Integrable (fun p => a p.1 p.2 * cis ⟪y p.1, p.2⟫)
      (volume.prod (volume.restrict (ball 0 1))) :=
    (hw.mul_prod (integrableOn_ball (continuous_const (y := 1)))).mono' (by fun_prop) (by simp [le])
  refine ⟨i.integral_prod_left.const_mul _, fun p => ?_⟩
  --> p : Space
  simp only [unitHat, synth, hat_const_mul, integral_const_mul]
  --> ⊢ ↑(√((2 * π) ^ 3))⁻¹ * (↑(√((2 * π) ^ 3))⁻¹ * hat (fun x => ∫ (k : Space) in ball 0 1, a x k * cis ⟪y x, k⟫) p) = ↑(√((2 * π) ^ 3))⁻¹ * (↑(√((2 * π) ^ 3))⁻¹ * ∫ (a_1 : Space) in ball 0 1, hat (fun x => a x a_1 * cis ⟪y x, a_1⟫) p)
  simp only [hat, ← integral_const_mul (fourierWave ..)]
  --> ⊢ ↑(√((2 * π) ^ 3))⁻¹ * (↑(√((2 * π) ^ 3))⁻¹ * ∫ (x : Space), ∫ (a_1 : Space) in ball 0 1, fourierWave p x * (a x a_1 * cis ⟪y x, a_1⟫)) = ↑(√((2 * π) ^ 3))⁻¹ * (↑(√((2 * π) ^ 3))⁻¹ * ∫ (a_1 : Space) in ball 0 1, ∫ (x : Space), fourierWave p x * (a x a_1 * cis ⟪y x, a_1⟫))
  rw [integral_integral_swap (integrable_fourierWave_mul i)]

theorem column (y : Space) :
    Integrable (fun x => synth 1 (a x) y) ∧
    ∀ p, unitHat (fun x => synth 1 (a x) y) p = synth 1 (transfer a p) y := by
  simpa only [unitHat_mul_const, synth, transfer] using h.unitHat_synth fun _ => y

/-- The transform of the diagonal is an integral over the momentum of the hole. -/
theorem diagonal :
    Integrable (fun x => synth 1 (a x) (-x)) ∧
    ∀ q, unitHat (fun x => synth 1 (a x) (-x)) q = 𝔰 * ∫ k in ball 0 1, transfer a (k + q) k := by
  have e (x k : Space) : ⟪-x, k⟫ = ⟪x, -k⟫ := by simp
  simpa only [e, unitHat_mul_cis, sub_eq_neg_add, neg_neg, transfer] using h.unitHat_synth (-·)

/-- **The transform of the density.** -/
theorem hasTransform (hK : 2 ≤ K) (mem : MemLp (symbolDensity a) 2) :
    HasTransform K (symbolDensity a) (sifted (fun _ _ => 1) a) 0 := by
  have := h.continuous_transfer
  -- The holes outside the crescent form a lens, and give the part that stays in the sea.
  --> this : Continuous ↿(transfer a)
  let lens (q) := unitHat (fun x => synth 1 (a x) (-x)) q - sifted (fun _ _ => 1) a q
  have rest := hasTransform_synth (φ := lens) K
    ((continuous_unitHat h.diagonal.1).sub (h.continuous_sifted continuous_const))
  --> rest : HasTransform K (synth K lens) lens 0
  have e : symbolDensity a = fun x => synth 1 (a x) (-x) - synth K lens x := funext fun x => by
    --> x : Space  ⊢ symbolDensity a x = synth 1 (a x) (-x) - synth K lens x
    rw [symbolDensity, integral_mul_fermiKernel _ (h.column _).1, funext (h.column _).2]
    --> ⊢ synth 1 (a x) (-x) - synth 1 (fun x_1 => synth 1 (transfer a x_1) (-x)) x = synth 1 (a x) (-x) - synth K lens x
    refine congrArg _ (congrArg (𝔰 * ·) ?_)
    --> ⊢ ∫ (k : Space) in ball 0 1, … k * cis ⟪x, k⟫ = ∫ (k : Space) in ball 0 K, lens k * cis ⟪x, k⟫
    simp only [lens, h.diagonal.2]
    --> ⊢ ∫ (k : Space) in ball 0 1, synth 1 (transfer a k) (-x) * cis ⟪x, k⟫ = ∫ (k : Space) in ball 0 K, ((↑(√((2 * π) ^ 3))⁻¹ * ∫ (k_1 : Space) in ball 0 1, transfer a (k_1 + k) k_1) - sifted (fun x x_1 => 1) a k) * cis ⟪x, k⟫
    simp only [synth, sifted, ← mul_sub, mul_assoc 𝔰, integral_const_mul, ← integral_mul_const]
    --> ⊢ ↑(√((2 * π) ^ 3))⁻¹ * ∫ (a_1 : Space) (a_2 : Space) in ball 0 1, transfer a a_1 a_2 * cis ⟪-x, a_2⟫ * cis ⟪x, a_1⟫ = ↑(√((2 * π) ^ 3))⁻¹ * ∫ (a_1 : Space) in ball 0 K, ((∫ (k : Space) in ball 0 1, transfer a (k + a_1) k) - ↑1 * ∫ (k : Space) in crescent a_1, transfer a (k + a_1) k) * cis ⟪x, a_1⟫
    rw [integral_ball_ball hK (by fun_prop)]
    --> ⊢ ↑(√((2 * π) ^ 3))⁻¹ * ∫ (q : Space) in ball 0 K, ∫ (k : Space) in ball 0 1 ∩ ball (-q) 1, transfer a (k + q) k * cis ⟪-x, k⟫ * cis ⟪x, k + q⟫ = …
    congr 2 with q
    --> q : Space
    --> ⊢ … = ((∫ (k : Space) in ball 0 1, transfer a (k + q) k) - ↑1 * ∫ (k : Space) in crescent q, transfer a (k + q) k) * cis ⟪x, q⟫
    rw [← integral_inter_add_sdiff (s := ball 0 1) (t := ball (-q) 1) measurableSet_ball
      (integrableOn_ball (by fun_prop))]
    --> ⊢ … = (∫ (x : Space) in ball 0 1 ∩ ball (-q) 1, transfer a (x + q) x ∂volume + ∫ (x : Space) in ball 0 1 \ ball (-q) 1, transfer a (x + q) x ∂volume - …) * cis ⟪x, q⟫
    simp [crescent, mul_assoc, ← cis_add, inner_add_right, integral_mul_const]
  rw [e] at mem ⊢
  --> mem : MemLp (fun x => synth 1 (a x) (-x) - synth K lens x) 2 volume
  --> ⊢ HasTransform K (fun x => synth 1 (a x) (-x) - synth K lens x) (sifted (fun x x_1 => 1) a) 0
  simpa [lens] using (hasTransform_unitHat K h.diagonal.1
    ((mem.add rest.1).ae_eq (.of_forall fun _ => sub_add_cancel ..))).sub rest

theorem sifted_affine (x y : ℝ → ℝ) (q : Space) :
    sifted (fun r L => x r + y r * L) a q =
      x ‖q‖ * sifted (fun _ _ => 1) a q + y ‖q‖ * sifted (fun _ L => L) a q := by
  have := h.continuous_transfer
  --> this : Continuous ↿(transfer a)
  simp only [sifted, ← integral_const_mul]
  --> ⊢ ∫ (a_1 : Space) in crescent q, ↑(√((2 * π) ^ 3))⁻¹ * (↑(x ‖q‖ + y ‖q‖ * uptake q a_1) * transfer a (a_1 + q) a_1) = (∫ (a_1 : Space) in crescent q, ↑(x ‖q‖) * (↑(√((2 * π) ^ 3))⁻¹ * (↑1 * transfer a (a_1 + q) a_1))) + ∫ (a_1 : Space) in crescent q, ↑(y ‖q‖) * (↑(√((2 * π) ^ 3))⁻¹ * (↑(uptake q a_1) * transfer a (a_1 + q) a_1))
  rw [← integral_add integrableOn_crescent integrableOn_crescent]
  --> ⊢ … = ∫ (a_1 : Space) in crescent q, … + …
  congr! 2; push_cast; /-> ⊢ (↑√((2 * π) ^ 3))⁻¹ * ((↑(x ‖q‖) + ↑(y ‖q‖) * (2 * ↑⟪x✝, q⟫ + ↑‖q‖ ^ 2)) * transfer a (x✝ + q) x✝) = ↑(x ‖q‖) * ((↑√((2 * π) ^ 3))⁻¹ * (1 * transfer a (x✝ + q) x✝)) + ↑(y ‖q‖) * ((↑√((2 * π) ^ 3))⁻¹ * ((2 * ↑⟪x✝, q⟫ + ↑‖q‖ ^ 2) * transfer a (x✝ + q) x✝)) -/ ring

theorem sifted_sub (h' : IsSymbol b) (he : Continuous ↿e) (z : ℂ) (q : Space) :
    sifted e (fun x k => a x k - b x k * z) q = sifted e a q - sifted e b q * z := by
  have := h.continuous_transfer
  --> this : Continuous ↿(transfer a)
  have := h'.continuous_transfer
  --> this : Continuous ↿(transfer b)
  rw [sifted, sifted, sifted, mul_assoc, ← mul_sub, ← integral_mul_const,
    ← integral_sub integrableOn_crescent integrableOn_crescent]
  --> ⊢ ↑(√((2 * π) ^ 3))⁻¹ * ∫ (k : Space) in crescent q, ↑(e ‖q‖ (uptake q k)) * transfer (fun x k => a x k - b x k * z) (k + q) k = ↑(√((2 * π) ^ 3))⁻¹ * ∫ (a_1 : Space) in crescent q, ↑(e ‖q‖ (uptake q a_1)) * transfer a (a_1 + q) a_1 - ↑(e ‖q‖ (uptake q a_1)) * transfer b (a_1 + q) a_1 * z
  simp only [transfer, unitHat_sub _ (h.integrable _) ((h'.integrable _).mul_const z),
    unitHat_mul_const, mul_sub, mul_assoc]

end IsSymbol

namespace Scatters

variable (h : Scatters N a)
include h

/-- The symbol is linear in the operator. -/
theorem sub (h' : Scatters N' b) (z : ℂ) : Scatters (N - z • N') fun x k => a x k - b x k * z := by
  obtain ⟨⟨_, w, hw, le⟩, hN, column⟩ := h
  --> hN : IsHS N
  --> column : ∀ (y : Space), ∃ v, (v.toFun =ᵐ[volume] fun x => synth 1 (a x) (-y)) ∧ N (fermiVec 1 y) = (1 - fermiProj 1) v
  --> continuous✝ : Continuous ↿a;  w : Space → ℝ;  hw : Integrable w volume
  --> le : ∀ (x k : Space), ‖a x k‖ ≤ w x
  obtain ⟨⟨_, w', hw', le'⟩, hN', column'⟩ := h'
  --> hN' : IsHS N'
  --> column' : ∀ (y : Space), ∃ v, (v.toFun =ᵐ[volume] fun x => synth 1 (b x) (-y)) ∧ N' (fermiVec 1 y) = (1 - fermiProj 1) v
  --> continuous✝ : Continuous ↿b;  w' : Space → ℝ;  hw' : Integrable w' volume
  --> le' : ∀ (x k : Space), ‖b x k‖ ≤ w' x
  refine ⟨⟨by fun_prop, _, hw.add (hw'.mul_const ‖z‖),
      fun x k => norm_sub_le_of_le (le x k) (norm_mul_le_of_le (le' x k) le_rfl)⟩,
    hN.sub (hN'.smul z), fun y => ?_⟩
  --> y : Space
  --> ⊢ ∃ v, (v.toFun =ᵐ[volume] fun x => synth 1 (fun k => a x k - b x k * z) (-y)) ∧ (N - z • N') (fermiVec 1 y) = (1 - fermiProj 1) v
  obtain ⟨v, hv, e⟩ := column y
  --> v : Orbital;  hv : v.toFun =ᵐ[volume] fun x => synth 1 (a x) (-y)
  --> e : N (fermiVec 1 y) = (1 - fermiProj 1) v
  obtain ⟨v', hv', e'⟩ := column' y
  --> v' : Orbital;  hv' : v'.toFun =ᵐ[volume] fun x => synth 1 (b x) (-y)
  --> e' : N' (fermiVec 1 y) = (1 - fermiProj 1) v'
  refine ⟨v + -z • v',
    (Orbital.toFun_add ..).trans ((hv.add ((Orbital.toFun_smul ..).trans (hv'.const_smul _))).trans
      (.of_forall fun x => ?_)), ?_⟩
  --> x : Space  ⊢ ((fun x => synth 1 (a x) (-y)) + -z • fun x => synth 1 (b x) (-y)) x = (fun x => …) x
  · dsimp only [Pi.add_apply, Pi.smul_apply, smul_eq_mul]
    --> ⊢ synth 1 (a x) (-y) + -z * synth 1 (b x) (-y) = synth 1 (fun k => a x k - b x k * z) (-y)
    rw [synth_sub, synth_mul_const]; /-> ⊢ synth 1 (a x) (-y) + -z * synth 1 (b x) (-y) = synth 1 (a x) (-y) - synth 1 (b x) (-y) * z -/ ring
  --> ⊢ (N - z • N') (fermiVec 1 y) = (1 - fermiProj 1) (v + -z • v')
  · rw [map_add, map_smul, ← e, ← e', neg_smul, ← sub_eq_add_neg]; /-> ⊢ (N - z • N') (fermiVec 1 y) = N (fermiVec 1 y) - z • N' (fermiVec 1 y) -/ rfl

/-- The sea is homogeneous and isotropic, so the symbol follows a rigid motion of the operator. -/
theorem move {g : RigidMotion} (moved : IsTransported g N N') : Scatters N' (movedSymbol a g) := by
  obtain ⟨⟨_, w, hw, le⟩, hN, column⟩ := h
  --> hN : IsHS N
  --> column : ∀ (y : Space), ∃ v, (v.toFun =ᵐ[volume] fun x => synth 1 (a x) (-y)) ∧ N (fermiVec 1 y) = (1 - fermiProj 1) v
  --> continuous✝ : Continuous ↿a;  w : Space → ℝ;  hw : Integrable w volume
  --> le : ∀ (x k : Space), ‖a x k‖ ≤ w x
  have := g.symm.continuous
  --> this : Continuous ⇑(AffineIsometryEquiv.symm g)
  refine ⟨⟨by unfold movedSymbol; fun_prop, _,
      (measurePreserving_motion g.symm).integrable_comp_of_integrable hw,
      by simp [movedSymbol, le]⟩,
    (moved.hsLe hN.hsLe).1, fun y => ?_⟩
  --> y : Space
  --> ⊢ ∃ v, (v.toFun =ᵐ[volume] fun x => synth 1 (movedSymbol a g x) (-y)) ∧ N' (fermiVec 1 y) = (1 - fermiProj 1) v
  obtain ⟨v, hv, e⟩ := column (g.symm y)
  --> v : Orbital;  hv : v.toFun =ᵐ[volume] fun x => synth 1 (a x) (-(AffineIsometryEquiv.symm g) y)
  --> e : N (fermiVec 1 ((AffineIsometryEquiv.symm g) y)) = (1 - fermiProj 1) v
  refine ⟨Dipoles.transport g v, ?_, ?_⟩
  --> ⊢ ((transport g) v).toFun =ᵐ[volume] fun x => synth 1 (movedSymbol a g x) (-y)
  · simpa only [synth_neg, synth_motion, movedSymbol, map_neg] using toFun_transport g hv
  --> ⊢ N' (fermiVec 1 y) = (1 - fermiProj 1) ((transport g) v)
  · rw [← g.apply_symm_apply y, ← transport_fermiVec, moved, e]
    --> ⊢ (transport g) ((1 - fermiProj 1) v) = (1 - fermiProj 1) ((transport g) v)
    simp only [sub_apply, one_apply_eq_self, map_sub, fermiProj_transport]

/-- Plancherel's theorem in both variables of the kernel. -/
theorem lintegral_le :
    ∫⁻ q, ∫⁻ k in crescent q, ‖transfer a (k + q) k‖ₑ ^ 2 ≤ .ofReal (hsNorm N ^ 2) := by
  have := h.continuous_transfer
  --> this : Continuous ↿(transfer a)
  have rows := hasRows_sandwich (memLp_top_const 1) 1 (star N)
  --> rows : HasRows ((mulOp fun x => 1) * fermiProj 1 * star N) fun t => (starRingEnd ℂ) 1 • (star (star N)) (fermiVec 1 t)
  simp only [mulOp_const, one_smul, one_mul, map_one, star_star] at rows
  --> rows : HasRows (fermiProj 1 * star N) fun t => N (fermiVec 1 t)
  have le := h.isHS.hsLe.star.contract_left (norm_fermiProj_le (kF := 1))
  --> le : HSLe (fermiProj 1 * star N) (hsNorm N)
  obtain ⟨hi, e⟩ := rows.integral_norm_sq le.1
  -- Label a pair by its particle `p` and its hole `k`. Then take the hole to a position `y`.
  --> hi : Integrable (fun x => ‖N (fermiVec 1 x)‖ ^ 2) volume
  --> e : ∫ (t : Space), ‖N (fermiVec 1 t)‖ ^ 2 = hsNorm (fermiProj 1 * star N) ^ 2
  calc _ = ∫⁻ p in (ball 0 1)ᶜ, ∫⁻ k in ball 0 1, ‖transfer a p k‖ₑ ^ 2 := ?_
    _ = ∫⁻ p in (ball 0 1)ᶜ, ∫⁻ y, ‖synth 1 (transfer a p) y‖ₑ ^ 2 := lintegral_congr fun p => ?_
    _ ≤ _ := ?_
  --> ⊢ … = ∫⁻ (p : Space) in (ball 0 1)ᶜ, ∫⁻ (k : Space) in ball 0 1, ‖transfer a p k‖ₑ ^ 2
  · simp only [crescent, Set.sdiff_eq_compl_inter,
      ← setLIntegral_indicator measurableSet_ball.compl]
    --> ⊢ ∫⁻ (q : Space), ∫⁻ (a_1 : Space) in ball 0 1, (ball (-q) 1)ᶜ.indicator (fun k => ‖transfer a (k + q) k‖ₑ ^ 2) a_1 = …
    rw [lintegral_lintegral_swap, eq_comm, lintegral_lintegral_swap (by fun_prop)]
    --> ⊢ ∫⁻ (y : Space) in ball 0 1, ∫⁻ (x : Space) in (ball 0 1)ᶜ, ‖transfer a x y‖ₑ ^ 2 = ∫⁻ (y : Space) in ball 0 1, ∫⁻ (x : Space), (ball (-x) 1)ᶜ.indicator (fun k => ‖transfer a (k + x) k‖ₑ ^ 2) y
    · refine lintegral_congr fun k => ?_
      --> k : Space
      --> ⊢ ∫⁻ (x : Space) in (ball 0 1)ᶜ, ‖transfer a x k‖ₑ ^ 2 = ∫⁻ (x : Space), (ball (-x) 1)ᶜ.indicator … k
      rw [← lintegral_indicator measurableSet_ball.compl, ← lintegral_add_left_eq_self _ k]
      --> ⊢ ∫⁻ (x : Space), (ball 0 1)ᶜ.indicator (fun x => ‖transfer a x k‖ₑ ^ 2) (k + x) ∂volume = …
      simp [Set.indicator, dist_eq_norm]
    --> ⊢ AEMeasurable (Function.uncurry fun q => (ball (-q) 1)ᶜ.indicator fun k => ‖transfer a (k + q) k‖ₑ ^ 2) (volume.prod (volume.restrict (ball 0 1)))
    exact AEMeasurable.indicator (f := fun p : Space × Space => ‖transfer a (p.2 + p.1) p.2‖ₑ ^ 2)
      (s := {p | dist p.2 (-p.1) < 1}ᶜ) (by fun_prop)
      (measurableSet_lt (by fun_prop) measurable_const).compl
  --> p : Space
  --> ⊢ ∫⁻ (k : Space) in ball 0 1, ‖transfer a p k‖ₑ ^ 2 = ∫⁻ (y : Space), ‖synth 1 (transfer a p) y‖ₑ ^ 2
  · have c : Continuous (transfer a p) := by fun_prop
    rw [lintegral_enorm_sq_eq (hasTransform_synth 1 c).1, integral_norm_synth_sq c,
      lintegral_enorm_sq_eq (normLe_ball 1 c).1]
  -- What remains for each `y` is the norm of one column of the operator.
  --> ⊢ ∫⁻ (p : Space) in (ball 0 1)ᶜ, ∫⁻ (y : Space), ‖synth 1 (transfer a p) y‖ₑ ^ 2 ≤ ENNReal.ofReal (hsNorm N ^ 2)
  grw [← le.sq_le, ← e, ← integral_neg_eq_self,
    ofReal_integral_eq_lintegral_ofReal hi.comp_neg (.of_forall fun _ => sq_nonneg _),
    lintegral_lintegral_swap]
  --> ⊢ ∫⁻ (y : Space), ∫⁻ (x : Space) in (ball 0 1)ᶜ, ‖synth 1 (transfer a x) y‖ₑ ^ 2 ≤ ∫⁻ (x : Space), ENNReal.ofReal (‖N (fermiVec 1 (-x))‖ ^ 2)
  · refine lintegral_mono fun y => ?_
    --> y : Space
    --> ⊢ ∫⁻ (x : Space) in (ball 0 1)ᶜ, ‖synth 1 (transfer a x) y‖ₑ ^ 2 ≤ ENNReal.ofReal (‖N (fermiVec 1 (-y))‖ ^ 2)
    obtain ⟨v, hv, e⟩ := h.column (-y)
    --> v : Orbital;  hv : v.toFun =ᵐ[volume] fun x => synth 1 (a x) (- -y)
    --> e : N (fermiVec 1 (-y)) = (1 - fermiProj 1) v
    have out := (normLe_outside (h.1.column _).1 hv).congr (h.1.column _).2
    --> out : NormLe (volume.restrict (ball 0 1)ᶜ) (fun x => synth 1 (transfer a x) (- -y)) ‖(1 - fermiProj 1) v‖
    rw [neg_neg, ← e] at out
    --> out : NormLe (volume.restrict (ball 0 1)ᶜ) (fun x => synth 1 (transfer a x) y) ‖N (fermiVec 1 (-y))‖
    grw [lintegral_enorm_sq_eq out.1, out.integral_le]
  --> ⊢ AEMeasurable (Function.uncurry fun p y => ‖synth 1 (transfer a p) y‖ₑ ^ 2) ((volume.restrict (ball 0 1)ᶜ).prod volume)
  exact (((StronglyMeasurable.integral_prod_right (Continuous.stronglyMeasurable
    (by fun_prop))).measurable.const_mul _).enorm.pow_const 2).aemeasurable

end Scatters

end Jellium.TwoSided.Wake

end

end Jellium.Upper.TwoSided.Wake.Symbols

section Jellium.Upper.TwoSided.Wake.Overlaps

/-!
# The wakes of an amplitude

These are two weighted densities, which move with the amplitude. By Bessel's inequality, the overlap
of two amplitudes exceeds those of their wakes by a positive kernel. So we know that overlap up to
the part of their norms that the wakes miss.

That is `AreSieves.factors`.
-/

open MeasureTheory Real Finset Metric Jellium.Kick Jellium.Math Jellium.Dipoles
open scoped Shortcuts ComplexInnerProductSpace ComplexConjugate ComplexOrder

namespace Jellium.TwoSided.Wake

/-- Two weights for pairs, by their momentum and energy, which are good up to the momentum `K`. -/
structure AreSieves (K : ℝ) (e : ℕ → ℝ → ℝ → ℝ) : Prop where
  continuous c : Continuous ↿(e c)
  sifts q : ‖q‖ < K → Sifts q (e · ‖q‖)

namespace AreSieves

variable {K η η' : ℝ} {e : ℕ → ℝ → ℝ → ℝ} {N N' : Orbital →L[ℂ] Orbital} {a a' : Space → Space → ℂ}
  (H : AreSieves K e)
include H

/-- The wakes have less norm than the amplitude. -/
theorem sum_le (h : Scatters N a) :
    ∑ c ∈ range 2, ∫ q in ball 0 K, ‖sifted (e c) a q‖ ^ 2 ≤ hsNorm N ^ 2 := by
  have := h.continuous_transfer
  --> this : Continuous ↿(transfer a)
  have i (c) (_ : c ∈ range 2) := (normLe_ball K (h.continuous_sifted (H.1 c))).integrable_sq
  --> i : ∀ c ∈ range 2, Integrable (fun x => ‖sifted (e c) a x‖ ^ 2) (volume.restrict (ball 0 K))
  rw [← integral_finsetSum _ i, ← ENNReal.ofReal_le_ofReal_iff (sq_nonneg _),
    ofReal_integral_eq_lintegral_ofReal (integrable_finsetSum _ i)
      (.of_forall fun _ => by positivity)]
  --> ⊢ ∫⁻ (x : Space) in ball 0 K, ENNReal.ofReal (∑ i ∈ range 2, ‖sifted (e i) a x‖ ^ 2) ≤ ENNReal.ofReal (hsNorm N ^ 2)
  refine (setLIntegral_mono' measurableSet_ball fun q hq => ?_).trans
    ((setLIntegral_le_lintegral ..).trans h.lintegral_le)
  --> q : Space;  hq : q ∈ ball 0 K
  --> ⊢ ENNReal.ofReal (∑ i ∈ range 2, ‖sifted (e i) a q‖ ^ 2) ≤ ∫⁻ (k : Space) in crescent q, ‖transfer a (k + q) k‖ₑ ^ 2
  rw [lintegral_enorm_sq_eq (normLe_crescent (by fun_prop) le_rfl).1]
  --> ⊢ … ≤ ENNReal.ofReal (∫ (x : Space) in crescent q, ‖transfer a (x + q) x‖ ^ 2)
  simp only [sifted, norm_mul, mul_pow ‖𝔰‖, ← mul_sum]
  --> ⊢ ENNReal.ofReal (‖↑(√((2 * π) ^ 3))⁻¹‖ ^ 2 * ∑ i ∈ range 2, ‖∫ (k : Space) in crescent q, ↑(e i ‖q‖ (uptake q k)) * transfer a (k + q) k‖ ^ 2) ≤ …
  grw [(H.2 q (mem_ball_zero_iff.1 hq)).bessel (fun c => (H.1 c).uncurry_left _) (by fun_prop),
    sq ‖𝔰‖, ← norm_mul, unit_factor_sq, Complex.norm_of_nonneg, inv_mul_cancel_left₀] <;> positivity

/-- Bessel's inequality holds for all sums of amplitudes, so its two sides differ by a positive
kernel. -/
theorem isPSD {X : Type} {N : X → Orbital →L[ℂ] Orbital} {a : X → Space → Space → ℂ}
    (h : ∀ x, Scatters (N x) (a x)) :
    IsPSD fun x y => hsInner (N y) (N x) -
      ∑ c ∈ range 2, ∫ q in ball 0 K, conj (sifted (e c) (a y) q) * sifted (e c) (a x) q := by
  refine ⟨fun {ι} _ z x => ?_⟩
  --> ι : Type;  x✝ : Fintype ι;  z : ι → ℂ;  x : ι → X
  --> ⊢ 0 ≤ ∑ i, ∑ j, z i * (starRingEnd ℂ) (z j) * (hsInner (N (x j)) (N (x i)) - ∑ c ∈ range 2, ∫ (q : Space) in ball 0 K, (starRingEnd ℂ) (sifted (e c) (a (x j)) q) * sifted (e c) (a (x i)) q)
  obtain _ | ⟨⟨o⟩⟩ := isEmpty_or_nonempty ι
  --> h✝ : IsEmpty ι
  · simp
  --> o : ι
  have step {M b} (hM : Scatters M b) (x z) :
      (hM.sub (h x) z).isHS.vec = hM.isHS.vec - z • (h x).isHS.vec :=
    lp.ext ((entry_sub ..).trans (congrArg _ (entry_smul ..)))
  -- The combination `∑ z N` is itself an amplitude with a symbol.
  obtain ⟨M, b, hM, vec, sum⟩ : ∃ M b, ∃ hM : Scatters M b,
      hM.isHS.vec = ∑ i, z i • (h (x i)).isHS.vec ∧
      ∀ c q, sifted (e c) b q = ∑ i, sifted (e c) (a (x i)) q * z i := by
    induction (univ : Finset ι) using cons_induction with
    --> ⊢ ∃ M b, ∃ (hM : Scatters M b), ⋯.vec = ∑ i ∈ ∅, z i • ⋯.vec ∧ ∀ (c : ℕ) (q : Space), sifted (e c) b q = ∑ i ∈ ∅, sifted (e c) (a (x i)) q * z i
    | empty => exact ⟨_, _, (h (x o)).sub (h (x o)) 1, (step (h _) ..).trans (by simp),
      by simp [sifted, transfer, unitHat_eq]⟩
    | cons i s _ ih =>
      --> i : ι;  s : Finset ι;  h✝ : i ∉ s
      --> ih : ∃ M b, ∃ (hM : Scatters M b), ⋯.vec = ∑ i ∈ s, z i • ⋯.vec ∧ ∀ (c : ℕ) (q : Space), sifted (e c) b q = ∑ i ∈ s, sifted (e c) (a (x i)) q * z i
      --> ⊢ ∃ M b, ∃ (hM : Scatters M b), ⋯.vec = ∑ i ∈ cons i s h✝, z i • ⋯.vec ∧ ∀ (c : ℕ) (q : Space), sifted (e c) b q = ∑ i ∈ cons i s h✝, sifted (e c) (a (x i)) q * z i
      obtain ⟨M, b, hM, vec, sum⟩ := ih
      --> M : Orbital →L[ℂ] Orbital;  b : Space → Space → ℂ;  hM : Scatters M b
      --> vec : ⋯.vec = ∑ i ∈ s, z i • ⋯.vec
      --> sum : ∀ (c : ℕ) (q : Space), sifted (e c) b q = ∑ i ∈ s, sifted (e c) (a (x i)) q * z i
      refine ⟨_, _, hM.sub (h (x i)) (-z i), (step hM ..).trans (by simp [vec, add_comm]),
        fun c q => ?_⟩
      --> c : ℕ;  q : Space  ⊢ sifted (e c) (fun x_1 k => b x_1 k - a (x i) x_1 k * -z i) q = …
      rw [hM.sifted_sub (h _).1 (H.1 c), sum, sum_cons]
      --> ⊢ ∑ i ∈ s, sifted (e c) (a (x i)) q * z i - sifted (e c) (a (x i)) q * -z i = sifted (e c) (a (x i)) q * z i + ∑ x_1 ∈ s, sifted (e c) (a (x x_1)) q * z x_1
      ring
  have smooth (c x) := (h x).continuous_sifted (H.1 c)
  -- Apply Bessel's inequality to it, and expand both squares.
  --> smooth : ∀ (c : ℕ) (x : X), Continuous (sifted (e c) (a x))
  refine (Complex.zero_le_real.2 (sub_nonneg.2 (H.sum_le hM))).trans_eq ?_
  --> ⊢ ↑(hsNorm M ^ 2 - ∑ c ∈ range 2, ∫ (q : Space) in ball 0 K, ‖sifted (e c) b q‖ ^ 2) = …
  simp only [Complex.ofReal_sub, Complex.ofReal_sum, ← integral_conj_mul_self, sum, mul_sub,
    sum_sub_distrib, ← hM.isHS.hsInner_self, ← hM.isHS.inner_vec hM.isHS, vec]
  congr 1
  --> ⊢ ⟪∑ i, z i • ⋯.vec, ∑ i, z i • ⋯.vec⟫ = ∑ x_1, ∑ x_2, z x_1 * (starRingEnd ℂ) (z x_2) * hsInner (N (x x_2)) (N (x x_1))
  · rw [inner_sum]
    --> ⊢ ∑ i, ⟪∑ i, z i • ⋯.vec, z i • ⋯.vec⟫ = …
    simp only [inner_smul_right, sum_inner, inner_smul_left, mul_sum, IsHS.inner_vec, mul_assoc]
  --> ⊢ ∑ x_1 ∈ range 2, ∫ (x_2 : Space) in ball 0 K, (starRingEnd ℂ) (∑ i, sifted (e x_1) (a (x i)) x_2 * z i) * ∑ i, sifted (e x_1) (a (x i)) x_2 * z i ∂volume = ∑ x_1, ∑ x_2, z x_1 * (starRingEnd ℂ) (z x_2) * ∑ c ∈ range 2, ∫ (q : Space) in ball 0 K, (starRingEnd ℂ) (sifted (e c) (a (x x_2)) q) * sifted (e c) (a (x x_1)) q
  have split {F : ι → Space → ℂ} (h : ∀ i, Continuous (F i)) :=
    integral_finsetSum (μ := volume.restrict (ball 0 K)) univ fun i _ => integrableOn_ball (h i)
  --> split : ∀ {F : ι → Space → ℂ}, (∀ (i : ι), Continuous (F i)) → ∫ (a : Space) in ball 0 K, ∑ i, F i a = ∑ i, ∫ (a : Space) in ball 0 K, F i a
  simp (disch := fun_prop) only [map_sum, mul_comm (∑ _, conj _), sum_mul_sum, split]
  --> ⊢ ∑ x_1 ∈ range 2, ∑ x_2, ∑ i, ∫ (a_1 : Space) in ball 0 K, sifted (e x_1) (a (x x_2)) a_1 * z x_2 * (starRingEnd ℂ) (sifted (e x_1) (a (x i)) a_1 * z i) = …
  simp only [mul_sum, sum_comm (s := range 2) (t := univ), ← integral_const_mul, map_mul]
  --> ⊢ ∑ x_1, ∑ y, ∑ x_2 ∈ range 2, ∫ (a_1 : Space) in ball 0 K, sifted (e x_2) (a (x x_1)) a_1 * z x_1 * ((starRingEnd ℂ) (sifted (e x_2) (a (x y)) a_1) * (starRingEnd ℂ) (z y)) = ∑ x_1, ∑ x_2, ∑ x_3 ∈ range 2, ∫ (a_1 : Space) in ball 0 K, z x_1 * (starRingEnd ℂ) (z x_2) * ((starRingEnd ℂ) (sifted (e x_3) (a (x x_2)) a_1) * sifted (e x_3) (a (x x_1)) a_1)
  congr! 5; /-> a✝² : x✝³ ∈ univ;  a✝¹ : x✝² ∈ univ;  x✝¹ : ℕ;  a✝ : x✝¹ ∈ range 2;  x✝ : Space  ⊢ sifted (e x✝¹) (a (x x✝³)) x✝ * z x✝³ * ((starRingEnd ℂ) (sifted (e x✝¹) (a (x x✝²)) x✝) * (starRingEnd ℂ) (z x✝²)) = z x✝³ * (starRingEnd ℂ) (z x✝²) * ((starRingEnd ℂ) (sifted (e x✝¹) (a (x x✝²)) x✝) * sifted (e x✝¹) (a (x x✝³)) x✝) -/ ring

/-- **The overlap of two amplitudes, less that of their wakes.** -/
theorem factors {A B : Pose → Orbital →L[ℂ] Orbital} (h : Scatters N a) (h' : Scatters N' a')
    (hA : ∀ x, IsTransported (pose x) N (A x)) (hB : ∀ x, IsTransported (pose x) N' (B x))
    (hη : hsNorm N ^ 2 - ∑ c ∈ range 2, ∫ q in ball 0 K, ‖sifted (e c) a q‖ ^ 2 ≤ η)
    (hη' : hsNorm N' ^ 2 - ∑ c ∈ range 2, ∫ q in ball 0 K, ‖sifted (e c) a' q‖ ^ 2 ≤ η') :
    Factors (fun x y => hsInner (B y) (A x) -
        ∑ c ∈ range 2, fieldKernel (synth K (sifted (e c) a)) (synth K (sifted (e c) a')) x y)
      (√η * √η') := by
  have both (i) : Scatters (cond i N N') (cond i a a') ∧
      ∀ x, IsTransported (pose x) (cond i N N') (cond i A B x) := i.rec ⟨h', hB⟩ ⟨h, hA⟩
  have moved (p : Bool × Pose) := (both p.1).1.move ((both p.1).2 p.2)
  --> moved : ∀ (p : Bool × Pose), Scatters ((bif p.1 then A else B) p.2) (movedSymbol (bif p.1 then a else a') (pose p.2))
  have size (i) := (both i).1.isHS.hsLe
  --> size : ∀ (i : Bool), HSLe (bif i then N else N') (hsNorm (bif i then N else N'))
  have smooth (i c) := (both i).1.continuous_sifted (H.1 c)
  --> smooth : ∀ (i : Bool) (c : ℕ), Continuous (sifted (e c) (bif i then a else a'))
  have wake (i c) := normLe_synth (smooth i c) (normLe_ball K (smooth i c))
  --> wake : ∀ (i : Bool) (c : ℕ), NormLe volume (synth K (sifted (e c) (bif i then a else a'))) √(∫ (k : Space) in ball 0 K, ‖sifted (e c) (bif i then a else a') k‖ ^ 2)
  have square (i c g) := (integral_motion g _).trans (integral_norm_synth_sq (K := K) (smooth i c))
  --> square : ∀ (i : Bool) (c : ℕ) (g : RigidMotion), ∫ (x : Space), ‖synth K (sifted (e c) (bif i then a else a')) (g x)‖ ^ 2 = ∫ (k : Space) in ball 0 K, ‖sifted (e c) (bif i then a else a') k‖ ^ 2
  have key := H.isPSD moved
  --> key : IsPSD fun x y => hsInner ((bif y.1 then A else B) y.2) ((bif x.1 then A else B) x.2) - ∑ c ∈ range 2, ∫ (q : Space) in ball 0 K, (starRingEnd ℂ) (sifted (e c) (movedSymbol (bif y.1 then a else a') (pose y.2)) q) * sifted (e c) (movedSymbol (bif x.1 then a else a') (pose x.2)) q
  simp only [← integral_conj_synth_mul ((moved _).continuous_sifted (H.1 _))
    ((moved _).continuous_sifted (H.1 _))] at key
  --> key : IsPSD fun x y => … - ∑ x_1 ∈ range 2, ∫ (x_2 : Space), (starRingEnd ℂ) (synth K (sifted (e x_1) …) x_2) * synth K (sifted (e x_1) …) x_2
  simp only [funext (sifted_moved _), ← synth_motion] at key
  --> key : IsPSD fun x y => … - ∑ x_1 ∈ range 2, ∫ (x_2 : Space), (starRingEnd ℂ) (synth K (sifted (e x_1) (bif y.1 then a else a')) ((AffineIsometryEquiv.symm (pose y.2)) x_2)) * synth K (sifted (e x_1) (bif x.1 then a else a')) ((AffineIsometryEquiv.symm (pose x.2)) x_2)
  refine .of_isPSD (α := .mk true) (β := .mk false) key (· ∈ Set.range Prod.mk) ?_ ⟨_, rfl⟩ ⟨_, rfl⟩
    (fun x => le_trans ?_ hη) fun x => le_trans ?_ hη'
  · rintro _ _ ⟨i, rfl⟩ ⟨j, rfl⟩
    --> i j : Bool
    --> ⊢ Measurable fun p => hsInner ((bif (j, p.2).1 then A else B) (j, p.2).2) ((bif (i, p.1).1 then A else B) (i, p.1).2) - ∑ x ∈ range 2, ∫ (x_1 : Space), (starRingEnd ℂ) (synth K (sifted (e x) (bif (j, p.2).1 then a else a')) ((AffineIsometryEquiv.symm (pose (j, p.2).2)) x_1)) * synth K (sifted (e x) (bif (i, p.1).1 then a else a')) ((AffineIsometryEquiv.symm (pose (i, p.1).2)) x_1)
    exact (factors_hsInner (both i).2 (both j).2 (size i) (size j)).isBdd.1.sub
      (Finset.measurable_sum _ fun c _ => (factors_fieldKernel (wake i c) (wake j c)).isBdd.1)
  --> x : Pose  ⊢ (long)
  all_goals
    rw [(moved _).isHS.hsInner_self]
    simp only [integral_conj_mul_self, Complex.sub_re, Complex.re_sum, Complex.ofReal_re, square]
    exact sub_le_sub_right (((both _).2 x).hsLe (size _)).sq_le _

end AreSieves

end Jellium.TwoSided.Wake

end Jellium.Upper.TwoSided.Wake.Overlaps

section Jellium.Upper.TwoSided.Coherent.Noise

/-!
# The energy of one quantum of the meter

It is the spectrum of the noise, times the square of the response of the charges to their own ends.
We integrate that by the midpoint rule.

The two steps are `IsPairState.hasEnergy_noise` and `integral_spectrum_le_sum`.
-/

open MeasureTheory Real Finset Jellium.Kick Jellium.Math Jellium.Dipoles
open Complex (I)
open scoped Shortcuts ComplexConjugate RealInnerProductSpace

noncomputable section

namespace Jellium.TwoSided

/-- The transform of the charges `± i` at the ends of a dipole of length `d`. -/
def endsHat (d : ℝ) (q : Space) : ℂ := (2 * sin (d / 2 * ⟪Dir.up.1, q⟫) : ℝ)

variable {J : ℕ → Space → ℝ} {ρ ρ' : Charge} {κ C C' Y k T ε : ℝ} {L : ℕ}

theorem isAxisymmetric_endsHat (d : ℝ) : IsAxisymmetric (endsHat d) :=
  fun x y _ h => by simp only [endsHat, inner_up, h]

theorem endsHat_axisFrame (d : ℝ) (n q : Space) :
    endsHat d (axisFrame n (-q)) =
      I * (fourierWave q (-((2⁻¹ : ℝ) • d • axisFrame n Dir.up)) -
        fourierWave q ((2⁻¹ : ℝ) • d • axisFrame n Dir.up)) := by
  rw [endsHat, ← (axisFrame n).inner_map_map, axisFrame_axisFrame]
  --> ⊢ ↑(2 * sin (d / 2 * ⟪(axisFrame n) ↑Dir.up, -q⟫)) = …
  simp only [fourierWave, inner_neg_right, inner_smul_right, real_inner_comm q]
  --> ⊢ ↑(2 * sin (d / 2 * -⟪q, (axisFrame n) ↑Dir.up⟫)) = I * (Complex.exp (↑(- -(2⁻¹ * (d * ⟪q, (axisFrame n) ↑Dir.up⟫))) * I) - Complex.exp (↑(-(2⁻¹ * (d * ⟪q, (axisFrame n) ↑Dir.up⟫))) * I))
  push_cast [Complex.two_sin]
  --> ⊢ (Complex.exp (-(↑d / 2 * -↑⟪q, (axisFrame n) ↑Dir.up⟫) * I) - Complex.exp (↑d / 2 * -↑⟪q, (axisFrame n) ↑Dir.up⟫ * I)) * I = I * (Complex.exp (- -(2⁻¹ * (↑d * ↑⟪q, (axisFrame n) ↑Dir.up⟫)) * I) - Complex.exp (-(2⁻¹ * (↑d * ↑⟪q, (axisFrame n) ↑Dir.up⟫)) * I))
  ring_nf

/-- The energy of one exchanged quantum of noise is a radial integral. -/
theorem IsPairState.hasEnergy_noise (h : IsPairState J) {c : ℝ → ℂ}
    (hc : ∀ q, hat (J 2 ·) q = c ‖q‖) (hρ : IsCharge κ C ρ) (hρ' : IsCharge κ C' ρ')
    (real : ∀ n q, conj (ρ' n q) = ρ' n q) (d d' : ℝ) :
    let s (k : ℝ) :=
      c k * (ρ.response (endsHat d) k * conj (ρ'.response (endsHat d') k)) / (2 * π ^ 2)
    IntegrableOn s (.Ioi 0) ∧ HasEnergy ρ ρ' (noiseKernel J d d') (∫ k in .Ioi 0, s k) := by
  have hS := h.schwartz 2 (by decide)
  -- The noise consists of four translates of one function, and each translation is a plane wave.
  --> hS : IsSchwartz fun x => ↑(J 2 x)
  have shifts : IsFamily fun a r : Space => J 2 (r + a) :=
    ⟨IsBdd.comp ⟨hS.continuous.measurable, hS.bounded⟩ fun p : Space × Space => p.2 + p.1, _,
      fun a => ⟨hS.integrable.comp_add_right a,
        (integral_add_right_eq_self (fun r => ‖(J 2 r : ℂ)‖) a).le⟩⟩
  have A := (measurable_dipole_pose d).fun_comp (f := fun p : Pose => (p.1, 0)) (by fun_prop)
  --> A : Measurable fun x => dipole (pose (x.1, 0)) d
  have B := (measurable_dipole_pose d').fun_comp (f := fun p : Pose => (-p.2, 0)) (by fun_prop)
  --> B : Measurable fun x => dipole (pose (-x.2, 0)) d'
  have f₁ := (shifts.comp _ (A.fst.fun_sub B.fst)).sub (shifts.comp _ (A.fst.fun_sub B.snd))
  --> f₁ : IsFamily fun x r => ↑(J 2 (r + ((dipole (pose (x.1, 0)) d).1 - (dipole (pose (-x.2, 0)) d').1))) - ↑(J 2 (r + ((dipole (pose (x.1, 0)) d).1 - (dipole (pose (-x.2, 0)) d').2)))
  have f₂ := (shifts.comp _ (A.snd.fun_sub B.fst)).sub (shifts.comp _ (A.snd.fun_sub B.snd))
  --> f₂ : IsFamily fun x r => ↑(J 2 (r + ((dipole (pose (x.1, 0)) d).2 - (dipole (pose (-x.2, 0)) d').1))) - ↑(J 2 (r + ((dipole (pose (x.1, 0)) d).2 - (dipole (pose (-x.2, 0)) d').2)))
  refine (hρ.coupling_eq_response hρ' real (f₁.sub f₂) (isAxisymmetric_endsHat d)
    (isAxisymmetric_endsHat d') c fun n n' q => ?_).imp_right
    fun e => ⟨hρ.bdd, hρ'.bdd, _, f₁.sub f₂, funext₂ fun x y => ?_, e⟩
  --> n n' : Dir;  q : Space  ⊢ (long)
  · rw [hat_sub (f₁.integrable _) (f₂.integrable _)]
    simp only [hat_sub (shifts.integrable _) (shifts.integrable _), hat_comp_add (J 2 ·), hc,
      endsHat_axisFrame, map_mul, map_sub, conj_fourierWave, Complex.conj_I, mul_mul_mul_comm I,
      mul_neg, Complex.I_mul_I, dipole_pose, centred, Prod.mk_add_mk, zero_add, neg_neg]
    simp only [sub_eq_add_neg, neg_add, neg_neg, fourierWave_add]
    ring
  --> x y : Pose
  --> ⊢ poseKernel (fun x r => ↑(J 2 (r + ((dipole (pose (x.1, 0)) d).1 - (dipole (pose (-x.2, 0)) d').1))) - ↑(J 2 (r + ((dipole (pose (x.1, 0)) d).1 - (dipole (pose (-x.2, 0)) d').2))) - (↑(J 2 (r + ((dipole (pose (x.1, 0)) d).2 - (dipole (pose (-x.2, 0)) d').1))) - ↑(J 2 (r + ((dipole (pose (x.1, 0)) d).2 - (dipole (pose (-x.2, 0)) d').2))))) x y = noiseKernel J d d' x y
  · simp only [poseKernel, noiseKernel, noise, dipole, pose_apply, neg_neg, zero_add,
      add_sub_add_comm]
    push_cast; ring

section IsCharge

variable (h : IsCharge κ C ρ) (d : ℝ)
include h

/-- The response is analytic in the wave number. -/
theorem _root_.Jellium.Dipoles.IsCharge.strip_response (hY : 0 < Y) (hκ : Y ≤ κ) :
    Strip Y (fun _ => √(4 * π) * (C * (2 * exp (|d| / 2 * Y)))) (ρ.response (endsHat d)) := by
  have := h.continuous
  --> this : Continuous fun p => ρ p.1 p.2
  refine .const_mul
    (.average (fun n : Dir => (((h.tube n).ray Dir.up).narrow hY hκ).mul
        (.of_entire (g := fun z => 2 * .sin ((-d / 2 * ⟪Dir.up.1, n⟫ : ℝ) * z)) hY (by fun_prop)
          (fun x => ?_) fun z hz => ?_))
      fun _ => Continuous.measurable (by unfold endsHat; /-> ⊢ Continuous fun x => ρ (↑x) (x✝ • ↑Dir.up) * ↑(2 * sin (d / 2 * ⟪↑Dir.up, -x✝ • ↑x⟫)) -/ fun_prop))
    (Complex.norm_of_nonneg (sqrt_nonneg _)).le
  --> n : Dir;  x : ℝ  ⊢ 2 * Complex.sin (↑(-d / 2 * ⟪↑Dir.up, ↑n⟫) * ↑x) = endsHat d (-x • ↑n)
  · push_cast [endsHat, inner_smul_right]; /-> ⊢ 2 * Complex.sin (-↑d / 2 * ↑⟪↑Dir.up, ↑n⟫ * ↑x) = 2 * Complex.sin (↑d / 2 * (-↑x * ↑⟪↑Dir.up, ↑n⟫)) -/ ring_nf
  --> n : Dir;  z : ℂ;  hz : |z.im| < Y
  --> ⊢ ‖2 * Complex.sin (↑(-d / 2 * ⟪↑Dir.up, ↑n⟫) * z)‖ ≤ 2 * rexp (|d| / 2 * Y)
  · grw [norm_mul, Math.norm_sin_le_exp, Complex.im_ofReal_mul, abs_mul, abs_mul, n.abs_inner_le,
      hz]
    --> ⊢ ‖2‖ * rexp (|-d / 2| * ‖↑Dir.up‖ * Y) ≤ 2 * rexp (|d| / 2 * Y)
    simp [abs_div]

/-- The response, from the partial waves of the charge. -/
theorem _root_.Jellium.Dipoles.IsCharge.norm_response_ends {v : ℕ → ℝ}
    (hw : HasWaves (ρ.profile k) L (v ·) T ε) :
    ‖ρ.response (endsHat d) k - √(4 * π) *
        (∑ l ∈ range L, v l * ((I ^ l * (2 * I)).re * (√(2 * l + 1) * bessel l (d * k / 2))) : ℝ)‖ ≤
      √(4 * π) * ((ε + T) * 2) := by
  let g (c : ℝ) : ℂ := (2 * sin (d / 2 * (-k * c)) : ℝ)
  have coeff (l) : ∫ c, g c * zonal l c ∂heightMeasure =
      ((I ^ l * (2 * I)).re * (√(2 * l + 1) * bessel l (d * k / 2)) : ℝ) := by
    rw [← Complex.re_mul_ofReal, mul_right_comm, ← integral_wave_mul_zonal, ← integral_mul_const,
      ← RCLike.re_to_complex, ← integral_re integrable_height, ← integral_complex_ofReal]
    --> ⊢ … = ∫ (x : ℝ), ↑(RCLike.re (Complex.exp (↑(d * k / 2) * (↑x * I)) * ↑(zonal l x) * (2 * I))) ∂heightMeasure
    simp only [g, ← Complex.ofReal_mul]
    --> ⊢ ∫ (c : ℝ), ↑(2 * sin (d / 2 * (-k * c)) * zonal l c) ∂heightMeasure = …
    congr! 3 with c
    --> c : ℝ
    --> ⊢ 2 * sin (d / 2 * (-k * c)) * zonal l c = RCLike.re (Complex.exp (↑(d * k / 2) * (↑c * I)) * ↑(zonal l c) * (2 * I))
    simp [Complex.exp_im]; /-> ⊢ 2 * sin (d / 2 * (k * c)) * zonal l c = sin (d * k / 2 * c) * zonal l c * 2 -/ ring_nf
  have key := h.norm_mean_sub_le (g := g) (b := 2) hw (by fun_prop) (.of_bound (by fun_prop)
    (.of_forall fun c => (Complex.norm_real _).trans_le (by simpa using abs_sin_le_one _)))
  --> key : ‖∫ (n : Dir), ρ (↑n) (k • ↑Dir.up) * g ⟪↑Dir.up, ↑n⟫ ∂𝕊 - ∑ l ∈ range L, ↑(v l) * ∫ (c : ℝ), g c * ↑(zonal l c) ∂heightMeasure‖ ≤ (ε + T) * 2
  rw [Charge.response, ← mul_sub]
  --> ⊢ ‖↑√(4 * π) * (∫ (n : Dir), ρ (↑n) (k • ↑Dir.up) * endsHat d (-k • ↑n) ∂𝕊 - …)‖ ≤ √(4 * π) * ((ε + T) * 2)
  refine norm_mul_le_of_le (Complex.norm_of_nonneg (sqrt_nonneg _)).le (le_of_eq_of_le ?_ key)
  --> ⊢ ‖… - …‖ = ‖∫ (n : Dir), ρ (↑n) (k • ↑Dir.up) * g ⟪↑Dir.up, ↑n⟫ ∂𝕊 - ∑ l ∈ range L, ↑(v l) * ∫ (c : ℝ), g c * ↑(zonal l c) ∂heightMeasure‖
  simp only [coeff]
  --> ⊢ … = ‖… - ∑ x ∈ range L, ↑(v x) * ↑((I ^ x * (2 * I)).re * (√(2 * ↑x + 1) * bessel x (d * k / 2)))‖
  simp only [endsHat, inner_smul_right, g, Complex.ofReal_sum, Complex.ofReal_mul]

end IsCharge

/-- The midpoint rule for a positive spectrum `c` below a Gaussian, times a square. -/
theorem integral_spectrum_le_sum {c : ℝ → ℝ} {s : ℝ → ℂ} {H P a Δ : ℝ} {K : ℕ} {b : ℕ → ℝ}
    (hc : Strip Y (fun z => H * exp (-a * z.re ^ 2)) (c ·)) (hs : Strip Y (fun _ => P) s)
    (c₀ : ∀ k, 0 ≤ c k) (even : ∀ k, c (-k) = c k ∧ s (-k) = s k) (ha : 0 < a) (hΔ : 0 < Δ)
    (hK : 0 < K) (hb : ∀ j < K, ‖s (midNode Δ j)‖ ≤ b j) :
    (∫ k in .Ioi 0, c k * (s k * conj (s k))).re ≤
      Δ * ∑ j ∈ range K, c (midNode Δ j) * b j ^ 2 +
        H * P ^ 2 * (√(π / a) * geomTail (2 * π * Y / Δ) 1 + Δ * geomTail (a * (Δ * K) * Δ) K) := by
  have H₀ : 0 ≤ H := by simpa using (norm_nonneg _).trans (hc.norm_le 0)
  have strip := (hc.mul (hs.mul hs.conjugate)).mono (b' := fun z => H * P ^ 2 * exp (-a * z.re ^ 2))
    fun _ _ => le_of_eq (by ring)
  --> strip : Strip Y (fun z => H * P ^ 2 * rexp (-a * z.re ^ 2)) fun x => ↑(c x) * (s x * (starRingEnd ℂ) (s x))
  have rule := (Complex.re_le_norm _).trans (strip.midpoint_exp (σ := a * (Δ * K)) (N := K)
    (β := fun x => H * P ^ 2 * exp (-a * x ^ 2)) (C := H * P ^ 2)
    ((integrable_exp_neg_mul_sq ha).const_mul _) (by simp [even]) (by positivity) hΔ fun x hx =>
      (strip.norm_le x).trans (mul_le_mul_of_nonneg_left
        (exp_le_exp.2 (by
          --> x : ℝ;  hx : x ≥ Δ * ↑K  ⊢ -a * (↑x).re ^ 2 ≤ -(a * (Δ * ↑K) * x)
          have : 0 ≤ x := le_trans (by positivity) hx
          rw [Complex.ofReal_re]
          --> ⊢ -a * x ^ 2 ≤ -(a * (Δ * ↑K) * x)
          linear_combination a * x * hx)) (by positivity)))
  --> rule : ((∫ (x : ℝ) in Set.Ioi 0, ↑(c x) * (s x * (starRingEnd ℂ) (s x))) - ↑Δ * ∑ n ∈ range K, ↑(c (midNode Δ n)) * (s (midNode Δ n) * (starRingEnd ℂ) (s (midNode Δ n)))).re ≤ (∫ (x : ℝ), H * P ^ 2 * rexp (-a * x ^ 2)) * geomTail (2 * π * Y / Δ) 1 + Δ * (H * P ^ 2 * geomTail (a * (Δ * ↑K) * Δ) K)
  rw [integral_const_mul, integral_gaussian, Complex.sub_re, Complex.re_ofReal_mul,
    Complex.re_sum] at rule
  --> rule : ….re - Δ * ∑ i ∈ range K, (↑(c (midNode Δ i)) * (s (midNode Δ i) * (starRingEnd ℂ) (s (midNode Δ i)))).re ≤ H * P ^ 2 * √(π / a) * geomTail (2 * π * Y / Δ) 1 + …
  have square (j hj) :=
    (norm_mul_le_of_le (hb j hj) ((Complex.norm_conj _).trans_le (hb j hj))).trans_eq (sq _).symm
  --> square : ∀ j < K, ‖s (midNode Δ j) * (starRingEnd ℂ) (s (midNode Δ j))‖ ≤ b j ^ 2
  linear_combination rule +
    Δ * sum_le_sum fun j hj => (Complex.re_le_norm _).trans
      (norm_mul_le_of_le (Complex.norm_of_nonneg (c₀ (midNode Δ j))).le (square j (mem_range.1 hj)))

end Jellium.TwoSided

end

end Jellium.Upper.TwoSided.Coherent.Noise

section Jellium.Upper.TwoSided.Kinetic.Dwindles

/-!
# Integrals of functions that decay exponentially in a tube

The midpoint rule in the radius integrates such a function with an exponentially small error
(`Dwindles.onion`). In momentum space, it gives the `L²` norms of the derivatives of a series
(`normLe_dual`). This file reads `Onions.py`.
-/

open MeasureTheory Real Finset Numerics Jellium.Math Jellium.Growth
open Complex (I)
open scoped Shortcuts ComplexConjugate

namespace Jellium.TwoSided.Kinetic

/-- `f` extends to the tube of width `Y`, where it is at most `H exp (-σ |x|)`. -/
def Dwindles (Y σ H : ℝ) (f : Space → ℂ) : Prop := Tube Y (fun x => H * exp (-(σ * ‖x‖))) f

/-- The number of derivatives. -/
def Op.order : Op → ℕ
  | one => 0
  | axis _ => 1
  | laplace => 2

variable {Y σ σ' τ H H' a c : ℝ} {f g : Space → ℂ} {s N : ℕ}

theorem Wanes.dwindles {F : ComplexPoint → ℂ} (h : Wanes Y σ H F) (hY : 0 < Y) :
    Dwindles Y σ H (F <| ofSpace ·) := tube_of_entire hY h.1 fun _ => h.2

/-- A Gaussian is below any exponential. -/
theorem dwindles_of_gaussian (h : Tube Y (H * gaussian a ·) f) (ha : 0 < a) (σ : ℝ) :
    Dwindles Y σ (H * exp (σ ^ 2 / (4 * a))) f := h.mono fun x => by
  --> ⊢ H * gaussian a x ≤ H * rexp (σ ^ 2 / (4 * a)) * rexp (-(σ * ‖x‖))
  rw [mul_assoc, ← exp_add]
  --> ⊢ H * gaussian a x ≤ H * rexp (σ ^ 2 / (4 * a) + -(σ * ‖x‖))
  refine mul_le_mul_of_nonneg_left (exp_le_exp.2 ?_)
    (nonneg_of_mul_nonneg_left ((norm_nonneg _).trans (h.norm_le x)) (gaussian_pos ..))
  --> ⊢ -a * ‖x‖ ^ 2 ≤ σ ^ 2 / (4 * a) + -(σ * ‖x‖)
  field_simp
  --> ⊢ -(a ^ 2 * ‖x‖ ^ 2 * 4) ≤ σ * (σ + -(a * ‖x‖ * 4))
  linarith [sq_nonneg (2 * a * ‖x‖ - σ)]

/-- The transform of a series still decays after division by a wider Gaussian. -/
theorem dwindles_dual (hY : 0 < Y) (h₀ : 0 ≤ a) (ha : a < up_series_width s ^ 2 / 4) (σ : ℝ) :
    Dwindles Y σ (up_dual_height s a Y σ) fun k => (series s).dual.eval k * exp (a * ‖k‖ ^ 2) := by
  have hl : (1 / 2 : ℝ) ∈ Set.Ioo 0 1 := by norm_num
  refine dwindles_of_gaussian ?_ (sub_pos.2 ha) σ
  --> ⊢ Tube Y (fun x => up_series_volume s * up_series_height s (1 / 2) * rexp ((Y * up_series_width s) ^ 2) * gaussian (up_series_width s ^ 2 / 4 - a) x) …
  simp only [Complex.ofReal_exp, Complex.ofReal_mul, ← ofSpace_dot_self, ← Radial.extend_ofSpace]
  --> ⊢ Tube Y … fun k => (series s).dual.extend (ofSpace k) * Complex.exp (↑a * (ofSpace k).dot (ofSpace k))
  refine tube_of_entire (G := fun p => (series s).dual.extend p * .exp (a * p.dot p)) hY
    (by unfold ComplexPoint.dot; fun_prop) fun p hp =>
      (norm_mul_le_of_le ((series s).dual.norm_extend_le hl p) (Complex.norm_exp _).le).trans ?_
  --> p : ComplexPoint;  hp : ‖p.im‖ ≤ Y
  --> ⊢ (series s).dual.height (1 / 2) * rexp ((‖p.im‖ ^ 2 / (1 / 2) - 1 / 2 * ‖p.re‖ ^ 2) / (2 * (series s).dual.width ^ 2)) * rexp (↑a * p.dot p).re ≤ … * gaussian (up_series_width s ^ 2 / 4 - a) p.re
  rw [mul_assoc, mul_assoc (_ * _), gaussian, ← exp_add, ← exp_add]
  --> ⊢ (series s).dual.height (1 / 2) * rexp (… / (2 * (series s).dual.width ^ 2) + (↑a * p.dot p).re) ≤ … * rexp ((Y * up_series_width s) ^ 2 + -(up_series_width s ^ 2 / 4 - a) * ‖p.re‖ ^ 2)
  refine mul_le_mul_of_nonneg ((series s).height_dual _).le (exp_le_exp.2 ?_)
    (Radial.zero_le_height _ hl) (exp_nonneg _)
  --> ⊢ … + (↑a * p.dot p).re ≤ (Y * up_series_width s) ^ 2 + …
  simp only [Complex.re_ofReal_mul, ComplexPoint.dot_self, Radial.dual, series, inv_pow, ← div_div,
    div_inv_eq_mul]
  --> ⊢ … / 2 * up_series_width s ^ 2 + a * (‖p.re‖ ^ 2 - ‖p.im‖ ^ 2) ≤ …
  linear_combination up_series_width s ^ 2 * pow_le_pow_left₀ (norm_nonneg _) hp 2 + ‖p.im‖ ^ 2 * h₀

/-- A symbol grows more slowly than an exponential. -/
theorem Op.dwindles_symbol (o : Op) (hY : 0 < Y) : Dwindles Y (-1) (2 * exp Y) o.symbol := by
  have key (F : ComplexPoint → ℂ) (hF : Differentiable ℂ F) (e : ∀ k, F (ofSpace k) = o.symbol k)
      (h : ∀ p : ComplexPoint, ∀ r ≥ 0, ‖p.re‖ + ‖p.im‖ ≤ r → ‖F p‖ ≤ 1 + r + r ^ 2) :
      Dwindles Y (-1) (2 * exp Y) o.symbol :=
    funext e ▸ Wanes.dwindles ⟨hF, fun {p} hp => by
      --> F : ComplexPoint → ℂ;  hF : Differentiable ℂ F;  e : ∀ (k : Space), F (ofSpace k) = o.symbol k
      --> h : ∀ (p : ComplexPoint), ∀ r ≥ 0, ‖p.re‖ + ‖p.im‖ ≤ r → ‖F p‖ ≤ 1 + r + r ^ 2;  p : ComplexPoint
      --> hp : ‖p.im‖ ≤ Y  ⊢ ‖F p‖ ≤ 2 * rexp Y * rexp (-(-1 * ‖p.re‖))
      have r₀ : 0 ≤ Y + ‖p.re‖ := by positivity
      rw [neg_one_mul, neg_neg, mul_assoc, ← exp_add]
      --> ⊢ ‖F p‖ ≤ 2 * rexp (Y + ‖p.re‖)
      linarith [h p _ r₀ (by linarith), quadratic_le_exp_of_nonneg r₀]⟩ hY
  obtain _ | k | _ := o
  --> key : ∀ (F : ComplexPoint → ℂ), Differentiable ℂ F → (∀ (k : Space), F (ofSpace k) = one.symbol k) → … → Dwindles Y (-1) (2 * rexp Y) one.symbol
  --> ⊢ Dwindles Y (-1) (2 * rexp Y) one.symbol
  · exact key (fun _ => 1) (by fun_prop) (fun _ => rfl) fun _ r _ _ => by
      --> x✝² : ComplexPoint;  r : ℝ;  x✝¹ : r ≥ 0;  x✝ : ‖x✝².re‖ + ‖x✝².im‖ ≤ r  ⊢ ‖1‖ ≤ 1 + r + r ^ 2
      linarith [norm_one (α := ℂ), sq_nonneg r]
  --> k : Fin 3
  --> key : ∀ (F : ComplexPoint → ℂ), Differentiable ℂ F → (∀ (k_1 : Space), F (ofSpace k_1) = (axis k).symbol k_1) → … → Dwindles Y (-1) (2 * rexp Y) (axis k).symbol
  --> ⊢ Dwindles Y (-1) (2 * rexp Y) (axis k).symbol
  · exact key (I * · k) (by fun_prop) (fun _ => rfl) fun p r _ _ => by
      --> p : ComplexPoint;  r : ℝ;  x✝¹ : r ≥ 0;  x✝ : ‖p.re‖ + ‖p.im‖ ≤ r  ⊢ ‖I * p k‖ ≤ 1 + r + r ^ 2
      rw [norm_mul, Complex.norm_I]; /-> ⊢ 1 * ‖p k‖ ≤ 1 + r + r ^ 2 -/ linarith [norm_coordinate_le p k, sq_nonneg r]
  --> key : ∀ (F : ComplexPoint → ℂ), Differentiable ℂ F → (∀ (k : Space), F (ofSpace k) = laplace.symbol k) → … → Dwindles Y (-1) (2 * rexp Y) laplace.symbol
  --> ⊢ Dwindles Y (-1) (2 * rexp Y) laplace.symbol
  · refine key (fun p => -p.dot p) (by unfold ComplexPoint.dot; /-> ⊢ Differentiable ℂ fun p => -∑ i, p i * p i -/ fun_prop)
      (fun k => by simp [ofSpace_dot_self, symbol]) fun p r _ h => ?_
    --> p : ComplexPoint;  r : ℝ;  x✝ : r ≥ 0;  h : ‖p.re‖ + ‖p.im‖ ≤ r  ⊢ ‖-p.dot p‖ ≤ 1 + r + r ^ 2
    have sq : ‖p.dot p‖ ≤ _ :=
      le_of_eq_of_le (by simp [ComplexPoint.dot, ComplexPoint.re, ComplexPoint.im, sq])
        (isSquareOf_vector p.re p.im).2
    --> sq : ‖p.dot p‖ ≤ ‖p.re‖ ^ 2 + ‖p.im‖ ^ 2
    linarith [norm_neg (p.dot p), pow_le_pow_left₀ (by positivity) h 2,
      mul_nonneg (norm_nonneg p.re) (norm_nonneg p.im)]

/-- The mean square of a symbol on a sphere. -/
theorem Op.mean_symbol (o : Op) (r : ℝ) :
    ∫ n, ‖o.symbol (r • n)‖ ^ 2 ∂𝕊 = r ^ (2 * o.order) / if o.order = 1 then 3 else 1 := by
  obtain _ | k | _ := o <;>
    simp [symbol, order, norm_smul, ← pow_mul, Even.pow_abs, even_iff_two_dvd]
  --> k : Fin 3  ⊢ ∫ (n : Dir), (|r| * |(↑n).ofLp k|) ^ 2 ∂𝕊 = r ^ 2 / 3
  have h := integral_dir_inner (f := fun c => (c ^ 2 : ℝ)) (by fun_prop) ⟨.single k 1, by simp⟩
  --> h : ∫ (n : Dir), ↑(inner ℝ ↑⟨EuclideanSpace.single k 1, ⋯⟩ ↑n ^ 2) ∂𝕊 = ∫ (c : ℝ), ↑(c ^ 2) ∂heightMeasure
  rw [integral_height, intervalIntegral.integral_ofReal, integral_complex_ofReal] at h
  --> h : ↑(∫ (x : Dir), inner ℝ ↑⟨EuclideanSpace.single k 1, ⋯⟩ ↑x ^ 2 ∂𝕊) = ↑(∫ (x : ℝ) in -1..1, x ^ 2) / 2
  norm_num [EuclideanSpace.inner_single_left, Complex.ext_iff] at h
  --> h : ∫ (x : Dir), (↑x).ofLp k ^ 2 ∂𝕊 = 1 / 3
  simp only [mul_pow, sq_abs, integral_const_mul, h, mul_one_div]

theorem up_onion_volume_nonneg (hc : 0 < c) (i : ℕ) : 0 ≤ up_onion_volume c i := by
  unfold up_onion_volume; /-> ⊢ 0 ≤ 4 * π * c * up_onion_radius c i ^ 2 -/ positivity

namespace Dwindles

variable (h : Dwindles Y σ H f)
include h

theorem nonneg : 0 ≤ H :=
  nonneg_of_mul_nonneg_left ((norm_nonneg _).trans (h.norm_le 0)) (exp_pos _)

theorem add_mul (h' : Dwindles Y σ H' g) (z : ℂ) (hz : ‖z‖ ≤ 1 := by simp) :
    Dwindles Y σ (H + H') fun x => f x + z * g x :=
  (h.add ((Tube.const h.pos hz).mul h')).mono fun _ => (by ring : _ = _).le

theorem mul (h' : Dwindles Y σ' H' g) (τ : ℝ) (e : σ + σ' = τ := by norm_num) :
    Dwindles Y τ (H * H') fun x => f x * g x :=
  (Tube.mul h h').mono fun _ => by rw [mul_mul_mul_comm, ← exp_add, ← e]; ring_nf; /-> ⊢ H * H' * rexp (-(σ * ‖x✝‖) - ‖x✝‖ * σ') ≤ H * H' * rexp (-(σ * ‖x✝‖) - ‖x✝‖ * σ') -/ rfl

omit h in
theorem mass (hσ : 0 < σ) (H : ℝ) :
    Integrable (fun x : Space => H * exp (-(σ * ‖x‖))) ∧
    ∫ x : Space, H * exp (-(σ * ‖x‖)) ≤ H * (8 * π / σ ^ 3) :=
  (integral_exp_neg_norm hσ).imp (·.const_mul H) fun e => by rw [integral_const_mul, e]

theorem integrable (hσ : 0 < σ) : Integrable f :=
  (mass hσ H).1.mono' h.1.aestronglyMeasurable (.of_forall h.norm_le)

/-- The midpoint rule, if `f` has a better bound on real points. -/
theorem onion (hσ : 0 < σ) (hc : 0 < c) (hτ : 2 < τ * (c * N))
    (hf : ∀ x, ‖f x‖ ≤ H' * exp (-(τ * ‖x‖))) :
    ‖(∫ x, f x) - ∑ i ∈ range N, up_onion_volume c i * ∫ n, f (up_onion_radius c i • n) ∂𝕊‖ ≤
      H * up_onion_alias c Y σ + H' * up_onion_tail c N τ := by
  have hN : 0 < N := Nat.pos_of_ne_zero fun e => by norm_num [e] at hτ
  refine (h.norm_integral_sub_sphereRule (mass hσ H) (by fun_prop)
    (fun x => mul_le_of_le_one_right h.nonneg (exp_le_one_iff.2 (neg_nonpos.2 (by positivity))))
    (C := H' * exp (-(τ * (c * N)))) hc hN ((div_lt_iff₀ (by positivity)).2 hτ)
    fun x _ => (hf x).trans_eq ?_).trans_eq ?_
  --> x : Space;  x✝ : c * ↑N ≤ ‖x‖
  --> ⊢ H' * rexp (-(τ * ‖x‖)) = H' * rexp (-(τ * (c * ↑N))) * rexp (-(τ * (‖x‖ - c * ↑N)))
  · rw [mul_assoc, ← exp_add]; /-> ⊢ H' * rexp (-(τ * ‖x‖)) = H' * rexp (-(τ * (c * ↑N)) + -(τ * (‖x‖ - c * ↑N))) -/ ring_nf
  --> ⊢ (4 * (H * (8 * π / σ ^ 3)) + 8 * π * Y ^ 3 * H) * geomTail (2 * π * Y / c) 1 + 4 * π * c * (c * ↑N) ^ 2 * (H' * rexp (-(τ * (c * ↑N)))) * geomTail ((τ - 2 / (c * ↑N)) * c) 0 = …
  · simp only [up_onion_alias, up_onion_tail, geomTail]; /-> ⊢ … * (rexp (-(2 * π * Y / c)) ^ 1 / (1 - rexp (-(2 * π * Y / c)))) + … * (rexp (-((τ - 2 / (c * ↑N)) * c)) ^ 0 / (1 - rexp (-((τ - 2 / (c * ↑N)) * c)))) = H * (8 * π * (4 / σ ^ 3 + Y ^ 3) * (rexp (-(2 * π * Y / c)) / (1 - rexp (-(2 * π * Y / c))))) + H' * (4 * π * c * (c * ↑N) ^ 2 * rexp (-(τ * (c * ↑N))) / (1 - rexp (-((τ - 2 / (c * ↑N)) * c)))) -/ ring

end Dwindles

/-- The norm of a derivative of a radial function, from its transform. -/
theorem Dwindles.normLe_symbol (h : Dwindles Y 12 H f) (hc : 1 < up_band_step * up_band_count)
    (o : Op) (B : ℝ → ℝ) (hB : ∀ k, ‖f k‖ ^ 2 = B ‖k‖) :
    NormLe volume (fun k => o.symbol k * f k)
      √(∑ i ∈ range up_band_count, up_band_volume o.order i * B (up_onion_radius up_band_step i) +
        up_band_error Y H) := by
  have c₀ := pos_of_mul_pos_left (one_pos.trans hc) (Nat.cast_nonneg _)
  -- The symbol lowers the rate from 12 to 11, so the square has the rate 22.
  --> c₀ : 0 < up_band_step
  have d := (o.dwindles_symbol h.pos).mul h 11
  --> d : Dwindles Y 11 (2 * rexp Y * H) fun x => o.symbol x * f x
  have D := d.mul (σ' := 11) d.conjugate 22
  --> D : Dwindles Y 22 (2 * rexp Y * H * (2 * rexp Y * H)) fun x => o.symbol x * f x * (starRingEnd ℂ) (o.symbol x * f x)
  simp only [Complex.mul_conj', ← Complex.ofReal_pow, ← sq] at D
  --> D : Dwindles Y 22 ((2 * rexp Y * H) ^ 2) fun x => ↑(‖o.symbol x * f x‖ ^ 2)
  have key := (Complex.re_le_norm _).trans
    (D.onion (N := up_band_count) (by simp) c₀ (by linarith) D.norm_le)
  --> key : ((∫ (x : Space), ↑(‖o.symbol x * f x‖ ^ 2)) - ∑ i ∈ range up_band_count, ↑(up_onion_volume up_band_step i) * ∫ (n : Dir), ↑(‖o.symbol (up_onion_radius up_band_step i • ↑n) * f (up_onion_radius up_band_step i • ↑n)‖ ^ 2) ∂𝕊).re ≤ (2 * rexp Y * H) ^ 2 * up_onion_alias up_band_step Y 22 + (2 * rexp Y * H) ^ 2 * up_onion_tail up_band_step up_band_count 22
  simp only [integral_complex_ofReal, Complex.sub_re, Complex.re_sum, Complex.re_ofReal_mul,
    Complex.ofReal_re, ← mul_add, sub_le_iff_le_add'] at key
  --> key : ∫ (x : Space), ‖o.symbol x * f x‖ ^ 2 ≤ ∑ x ∈ range up_band_count, up_onion_volume up_band_step x * ∫ (x_1 : Dir), ‖o.symbol (up_onion_radius up_band_step x • ↑x_1) * f (up_onion_radius up_band_step x • ↑x_1)‖ ^ 2 ∂𝕊 + (2 * rexp Y * H) ^ 2 * (up_onion_alias up_band_step Y 22 + …)
  refine .of_sq_le d.1.aestronglyMeasurable (D.integrable (by simp)).re (.of_forall fun _ => le_rfl)
    (key.trans (add_le_add (sum_le_sum fun i _ => ?_) le_rfl))
  --> i : ℕ;  x✝ : i ∈ range up_band_count
  --> ⊢ up_onion_volume up_band_step i * ∫ (x : Dir), ‖o.symbol (up_onion_radius up_band_step i • ↑x) * f (up_onion_radius up_band_step i • ↑x)‖ ^ 2 ∂𝕊 ≤ …
  have pos : 0 < up_onion_radius up_band_step i := midNode_pos c₀ i
  simp only [norm_mul, mul_pow, hB, Dir.norm_smul, abs_of_pos pos, integral_mul_const,
    o.mean_symbol, up_band_volume, mul_assoc]
  --> ⊢ up_onion_volume up_band_step i * ((up_onion_radius up_band_step i ^ (2 * o.order) / if o.order = 1 then 3 else 1) * B (up_onion_radius up_band_step i)) ≤ up_onion_volume up_band_step i * (up_onion_radius up_band_step i ^ (2 * o.order) / ↑(if o.order = 1 then 3 else 1) * B (up_onion_radius up_band_step i))
  simp

/-- The checker bounds the weighted `L²` norms of the transform. -/
theorem normLe_dual (hc : 1 < up_band_step * up_band_count) (h₀ : 0 ≤ a)
    (ha : a < up_series_width s ^ 2 / 4) (o : Op) :
    NormLe volume (fun k => o.symbol k * ((series s).dual.eval k * exp (a * ‖k‖ ^ 2)))
      (up_dual_norm s o.order a) :=
  (dwindles_dual one_pos h₀ ha 12).normLe_symbol hc o
    (fun k => (up_series_hat s (k ^ 2) * exp (a * k ^ 2)) ^ 2) fun k => by
      --> ⊢ ‖↑((series s).dual.eval k) * ↑(rexp (a * ‖k‖ ^ 2))‖ ^ 2 = (up_series_hat s (‖k‖ ^ 2) * rexp (a * ‖k‖ ^ 2)) ^ 2
      rw [← Complex.ofReal_mul, Complex.norm_real, (up_series_eq ..).2, norm_eq_abs, sq_abs]

end Jellium.TwoSided.Kinetic

end Jellium.Upper.TwoSided.Kinetic.Dwindles

section Jellium.Upper.TwoSided.Kinetic.Gradient

/-!
# Derivatives of an axial partial wave

In momentum space a derivative multiplies by a component of the unit vector, which turns a Legendre
polynomial into two harmonics. Each of these is an eigenfunction of the plane wave.

The result is `Op.integral_cis_mul_wave`.
-/

open MeasureTheory Finset Real Jellium.Kick Jellium.Math Jellium.Dipoles
open Complex (I)
open scoped Shortcuts RealInnerProductSpace

namespace Jellium.TwoSided.Kinetic

/-- On the unit sphere, a plane wave acts on `Y` as on a harmonic of degree `l`. -/
def HasDegree (l : ℕ) (Y : Space → ℝ) : Prop :=
  ∀ (r : ℝ) (n : Space),
    ‖n‖ = 1 → 0 ≤ r → ∫ ω, cis ⟪r • n, ω⟫ * Y ω ∂sphereMeasure = 4 * π * I ^ l * bessel l r * Y n

variable {l m : ℕ} {Y Y' : Space → ℝ} {n : Space}

theorem HasDegree.smul (h : HasDegree l Y) (c : ℝ) (e : ∀ n, ‖n‖ = 1 → Y' n = c * Y n) :
    HasDegree l Y' := fun r n hn hr => by
  --> ⊢ ∫ (ω : Space), cis ⟪r • n, ω⟫ * ↑(Y' ω) ∂sphereMeasure = 4 * ↑π * I ^ l * ↑(bessel l r) * ↑(Y' n)
  rw [e n hn, Complex.ofReal_mul, mul_left_comm, ← h r n hn hr, ← integral_const_mul]
  --> ⊢ … = ∫ (a : Space), ↑c * (cis ⟪r • n, a⟫ * ↑(Y a)) ∂sphereMeasure
  exact integral_congr_ae (ae_sphere.mono fun ω hω => by push_cast [e ω hω]; /-> ω : Space;  hω : ‖ω‖ = 1  ⊢ cis ⟪r • n, ω⟫ * (↑c * ↑(Y ω)) = ↑c * (cis ⟪r • n, ω⟫ * ↑(Y ω)) -/ ring)

theorem hasDegree_realY (h : m ≤ l) (t : ℕ) : HasDegree l (realY l m t) := fun r n hn hr => by
  --> ⊢ ∫ (ω : Space), cis ⟪r • n, ω⟫ * ↑(realY l m t ω) ∂sphereMeasure = 4 * ↑π * I ^ l * ↑(bessel l r) * ↑(realY l m t n)
  have e : realY l m t (r • n) = r ^ l * realY l m t n := by
    simp only [realY, solidY_smul (m := m) h, ← Complex.ofReal_pow, Complex.re_ofReal_mul,
      Complex.im_ofReal_mul, ← mul_ite, mul_left_comm]
  push_cast [integral_cis_mul_realY h, e, norm_smul, hn, norm_of_nonneg hr, mul_one, bessel]
  --> ⊢ 4 * ↑π * I ^ l * ↑(besselRed l r) * (↑r ^ l * ↑(realY l m t n)) = 4 * ↑π * I ^ l * (↑r ^ l * ↑(besselRed l r)) * ↑(realY l m t n)
  ring

theorem realY_axial (hn : ‖n‖ = 1) :
    realY l 0 0 n = √((2 * l + 1) / (4 * π)) * legendre l (n 2) := by
  have e : (2 * l + 1) / (4 * π) = (gegenbauerNorm 0 l * (2 * π))⁻¹ := by
    simp only [gegenbauerNorm, mul_zero, zero_add, Nat.factorial_zero]; push_cast; /-> ⊢ (2 * ↑l + 1) / (4 * π) = (2 * (2 ^ 0 * 1) ^ 2 * ↑l.factorial / ((2 * ↑l + 2 * 0 + 1) * ↑l.factorial) * (2 * π))⁻¹ -/ field
  rw [e, sqrt_inv, sqrt_mul (gegenbauerNorm_pos 0 l).le, inv_mul_eq_div]
  --> ⊢ realY l 0 0 n = legendre l (n.ofLp 2) / (√(gegenbauerNorm 0 l) * √(2 * π))
  simp only [realY, solidY, Complex.div_ofReal_re]
  simp [hn, legendre]

theorem hasDegree_legendre (l : ℕ) : HasDegree l fun n => legendre l (n 2) :=
  (hasDegree_realY l.zero_le 0).smul _ fun _ hn => by
    --> ⊢ legendre l (x✝.ofLp 2) = ?m.12 * realY l 0 0 x✝
    rw [realY_axial hn, inv_mul_cancel_left₀ (by positivity)]

/-- A transverse component times `Pₗ'` is a spherical harmonic of degree `l` and order 1. -/
theorem hasDegree_slope (l : ℕ) {k : Fin 3} (hk : k ≠ 2) :
    HasDegree l fun n => n k * legendreSlope l (n 2) := by
  obtain _ | l := l
  --> ⊢ HasDegree 0 fun n => n.ofLp k * legendreSlope 0 (n.ofLp 2)
  · exact (hasDegree_legendre 0).smul 0 (by simp [legendreSlope])
  --> ⊢ HasDegree (l + 1) fun n => n.ofLp k * legendreSlope (l + 1) (n.ofLp 2)
  have := gegenbauerNorm_pos 1 l
  --> this : 0 < gegenbauerNorm 1 l
  refine (hasDegree_realY l.succ_pos k).smul ((l + 1) * (l + 2) / 2 * √(gegenbauerNorm 1 l) * √π)
    fun n hn => ?_
  --> n : Space;  hn : ‖n‖ = 1
  --> ⊢ … = (↑l + 1) * (↑l + 2) / 2 * √(gegenbauerNorm 1 l) * √π * realY l.succ (Nat.succ 0) (↑k) n
  simp only [realY, solidY, Complex.div_ofReal_re, Complex.div_ofReal_im]
  obtain rfl | rfl : k = 0 ∨ k = 1 := by omega
  all_goals simp [hn, legendreSlope]; field

namespace Op

/-- The symbol, without its factors of `i`. -/
noncomputable def realSymbol : Op → Space → ℝ
  | one, _ => 1
  | axis k, q => q k
  | laplace, q => ‖q‖ ^ 2

/-- Harmonic number `e` in the symbol times a Legendre polynomial. -/
noncomputable def harmonic : Op → ℕ → ℕ → Space → ℝ
  | axis k, l, e, n => (if k = 2 then (l + 1 - e) * legendre (l + 1 - 2 * e) (n 2) else
    (-1) ^ e * (n k * legendreSlope (l + 1 - 2 * e) (n 2))) / (2 * l + 1)
  | _, l, _, n => legendre l (n 2)

variable (o : Op)

@[fun_prop]
theorem continuous_realSymbol : Continuous o.realSymbol := by
  cases o <;> simp only [funext (realSymbol.eq_def _)] <;> fun_prop

@[fun_prop]
theorem continuous_harmonic (l e : ℕ) : Continuous fun n => o.harmonic l e n := by
  cases o <;> simp only [harmonic] <;> (try split) <;> fun_prop

theorem symbol_eq (q : Space) : o.symbol q = I ^ o.order * o.realSymbol q := by
  cases o <;> simp [symbol, order, realSymbol]

theorem realSymbol_smul (r : ℝ) (q : Space) :
    o.realSymbol (r • q) = r ^ o.order * o.realSymbol q := by
  cases o <;> simp [order, realSymbol, norm_smul, mul_pow]

/-- On the unit sphere, each symbol is at most 1. -/
theorem abs_realSymbol_le (hn : ‖n‖ = 1) : |o.realSymbol n| ≤ 1 := by
  cases o
  case axis k => exact hn ▸ PiLp.norm_apply_le n k
  --> ⊢ |one.realSymbol n| ≤ 1
  all_goals simp [realSymbol, hn]

/-- A gradient splits a Legendre polynomial into two harmonics, and a scalar operator leaves one. -/
theorem sum_harmonic (l : ℕ) (hn : ‖n‖ = 1) :
    ∑ e ∈ range (o.order % 2 + 1), o.harmonic l e n = o.realSymbol n * legendre l (n 2) := by
  cases o
  case axis k =>
    --> k : Fin 3
    --> ⊢ ∑ e ∈ range ((axis k).order % 2 + 1), (axis k).harmonic l e n = (axis k).realSymbol n * legendre l (n.ofLp 2)
    simp only [order, Nat.mod_succ, sum_range_succ, sum_range_zero, zero_add, harmonic, realSymbol,
      ← add_div]
    --> ⊢ ((if k = 2 then (↑l + 1 - ↑0) * legendre (l + 1 - 2 * 0) (n.ofLp 2) else (-1) ^ 0 * (n.ofLp k * legendreSlope (l + 1 - 2 * 0) (n.ofLp 2))) + if k = 2 then (↑l + 1 - ↑1) * legendre (l + 1 - 2 * 1) (n.ofLp 2) else (-1) ^ 1 * (n.ofLp k * legendreSlope (l + 1 - 2 * 1) (n.ofLp 2))) / (2 * ↑l + 1) = n.ofLp k * legendre l (n.ofLp 2)
    rw [div_eq_iff (by positivity)]
    --> ⊢ … = n.ofLp k * legendre l (n.ofLp 2) * (2 * ↑l + 1)
    push_cast [Nat.sub_zero]
    --> ⊢ ((if k = 2 then (↑l + 1 - 0) * legendre (l + 1) (n.ofLp 2) else (-1) ^ 0 * (n.ofLp k * legendreSlope (l + 1) (n.ofLp 2))) + if k = 2 then (↑l + 1 - 1) * legendre (l - 1) (n.ofLp 2) else (-1) ^ 1 * (n.ofLp k * legendreSlope (l - 1) (n.ofLp 2))) = …
    split_ifs with h
    --> h : k = 2
    --> ⊢ (↑l + 1 - 0) * legendre (l + 1) (n.ofLp 2) + (↑l + 1 - 1) * legendre (l - 1) (n.ofLp 2) = n.ofLp k * legendre l (n.ofLp 2) * (2 * ↑l + 1)
    · subst h; /-> ⊢ … = n.ofLp 2 * legendre l (n.ofLp 2) * (2 * ↑l + 1) -/ linear_combination -mul_legendre l (n 2)
    --> h : ¬k = 2
    --> ⊢ (-1) ^ 0 * (n.ofLp k * legendreSlope (l + 1) (n.ofLp 2)) + (-1) ^ 1 * (n.ofLp k * legendreSlope (l - 1) (n.ofLp 2)) = n.ofLp k * legendre l (n.ofLp 2) * (2 * ↑l + 1)
    obtain _ | l := l
    --> ⊢ (-1) ^ 0 * (n.ofLp k * legendreSlope (0 + 1) (n.ofLp 2)) + (-1) ^ 1 * (n.ofLp k * legendreSlope (0 - 1) (n.ofLp 2)) = n.ofLp k * legendre 0 (n.ofLp 2) * (2 * ↑0 + 1)
    · simp [legendreSlope, legendre, gegenbauer]
    --> ⊢ (-1) ^ 0 * (n.ofLp k * legendreSlope (l + 1 + 1) (n.ofLp 2)) + (-1) ^ 1 * (n.ofLp k * legendreSlope (l + 1 - 1) (n.ofLp 2)) = n.ofLp k * legendre (l + 1) (n.ofLp 2) * (2 * ↑(l + 1) + 1)
    have h := (legendreSlope_succ (l + 1) (n 2)).1
    --> h : legendreSlope (l + 1 + 1) (n.ofLp 2) = (↑(l + 1) + 1) * legendre (l + 1) (n.ofLp 2) + n.ofLp 2 * legendreSlope (l + 1) (n.ofLp 2)
    push_cast at h ⊢
    --> h : … = (↑l + 1 + 1) * legendre (l + 1) (n.ofLp 2) + …
    --> ⊢ … + (-1) ^ 1 * (n.ofLp k * legendreSlope l (n.ofLp 2)) = … * (2 * (↑l + 1) + 1)
    linear_combination n k * (h + (legendreSlope_succ l (n 2)).2)
  --> ⊢ ∑ e ∈ range (one.order % 2 + 1), one.harmonic l e n = one.realSymbol n * legendre l (n.ofLp 2)
  all_goals simp [order, harmonic, realSymbol, hn]

/-- The harmonics have the degrees `l ± 1` for a gradient, and `l` otherwise. -/
theorem hasDegree_harmonic (l : ℕ) {e : ℕ} (he : e < o.order % 2 + 1) :
    HasDegree (l + o.order % 2 - 2 * e) (o.harmonic l e) := by
  cases o
  case axis k =>
    --> k : Fin 3;  he : e < (axis k).order % 2 + 1
    --> ⊢ HasDegree (l + (axis k).order % 2 - 2 * e) ((axis k).harmonic l e)
    by_cases h : k = 2
    --> h : k = 2
    · exact (hasDegree_legendre (l + 1 - 2 * e)).smul ((l + 1 - e) / (2 * l + 1))
        fun _ _ => by rw [harmonic, ite_eq_left h]; /-> x✝¹ : Space;  x✝ : ‖x✝¹‖ = 1  ⊢ (↑l + 1 - ↑e) * legendre (l + 1 - 2 * e) (x✝¹.ofLp 2) / (2 * ↑l + 1) = (↑l + 1 - ↑e) / (2 * ↑l + 1) * legendre (l + 1 - 2 * e) (x✝¹.ofLp 2) -/ ring
    --> h : ¬k = 2
    · exact (hasDegree_slope (l + 1 - 2 * e) h).smul ((-1) ^ e / (2 * l + 1))
        fun _ _ => by rw [harmonic, ite_eq_right h]; /-> x✝¹ : Space;  x✝ : ‖x✝¹‖ = 1  ⊢ (-1) ^ e * (x✝¹.ofLp k * legendreSlope (l + 1 - 2 * e) (x✝¹.ofLp 2)) / (2 * ↑l + 1) = (-1) ^ e / (2 * ↑l + 1) * (x✝¹.ofLp k * legendreSlope (l + 1 - 2 * e) (x✝¹.ofLp 2)) -/ ring
  --> he : e < one.order % 2 + 1  ⊢ HasDegree (l + one.order % 2 - 2 * e) (one.harmonic l e)
  all_goals obtain rfl := Nat.lt_one_iff.1 he; exact hasDegree_legendre l

/-- The plane wave of the symbol times an axial function. -/
theorem integral_cis_mul_wave (L : ℕ) (u : ℕ → ℕ → ℝ) (i : ℕ) (hn : ‖n‖ = 1) {r : ℝ} (hr : 0 ≤ r) :
    ∫ ω, cis ⟪r • n, ω⟫ * (o.realSymbol ω * wave 0 0 L u i ω : ℝ) ∂sphereMeasure =
      ∑ l ∈ range L, ∑ e ∈ range (o.order % 2 + 1), (u l i * √((2 * l + 1) / (4 * π)) : ℝ) *
        (4 * π * I ^ (l + o.order % 2 - 2 * e) * bessel (l + o.order % 2 - 2 * e) r *
          o.harmonic l e n) := by
  rw [← sum_product', sum_congr rfl fun p hp => by
      --> p : ℕ × ℕ;  hp : p ∈ range L ×ˢ range (o.order % 2 + 1)
      --> ⊢ ↑(u p.1 i * √((2 * ↑p.1 + 1) / (4 * π))) * (4 * ↑π * I ^ (p.1 + o.order % 2 - 2 * p.2) * ↑(bessel (p.1 + o.order % 2 - 2 * p.2) r) * ↑(o.harmonic p.1 p.2 n)) = ?m.167 p
      rw [← o.hasDegree_harmonic p.1 (mem_range.1 (mem_product.1 hp).2) r n hn hr,
        ← integral_const_mul],
    ← integral_finsetSum _ fun _ _ => integrable_sphere (by fun_prop)]
  --> ⊢ … = ∫ (a : Space), ∑ i_1 ∈ range L ×ˢ range (o.order % 2 + 1), ↑(u i_1.1 i * √((2 * ↑i_1.1 + 1) / (4 * π))) * (cis ⟪r • n, a⟫ * ↑(o.harmonic i_1.1 i_1.2 a)) ∂sphereMeasure
  refine integral_congr_ae (ae_sphere.mono fun ω hω => ?_)
  --> ω : Space;  hω : ‖ω‖ = 1  ⊢ (fun ω => …) ω = (fun a => …) ω
  simp only [sum_product, ← mul_sum, ← Complex.ofReal_sum, o.sum_harmonic _ hω]
  --> ⊢ … = ∑ x ∈ range L, ↑(u x i * √((2 * ↑x + 1) / (4 * π))) * (cis ⟪r • n, ω⟫ * ↑(o.realSymbol ω * legendre x (ω.ofLp 2)))
  push_cast [wave, realY_axial hω, ← range_eq_Ico, mul_sum]
  --> ⊢ ∑ i_1 ∈ range L, cis ⟪r • n, ω⟫ * (↑(o.realSymbol ω) * (↑(u i_1 i) * (↑√((2 * ↑i_1 + 1) / (4 * π)) * ↑(legendre i_1 (ω.ofLp 2))))) = ∑ x ∈ range L, ↑(u x i) * ↑√((2 * ↑x + 1) / (4 * π)) * (cis ⟪r • n, ω⟫ * (↑(o.realSymbol ω) * ↑(legendre x (ω.ofLp 2))))
  exact sum_congr rfl fun _ _ => by ring

end Op

end Jellium.TwoSided.Kinetic

end Jellium.Upper.TwoSided.Kinetic.Gradient

section Jellium.Upper.TwoSided.Wake.Combinations

/-!
# Combining tables in momentum space

Tables may be added, and multiplied by entire functions. So they tell how nearly a differential
equation holds within their band.

The norm of the remainder is `Tabled.normLe`.

## The folder

A local field describes most of the particle–hole amplitude of a kick, but it leaves a *nonlocal*
part `Y`. The overlap of two such parts is an integral over both a particle and a hole. We
approximate it by the overlaps of two functions, which we call *wakes*. We do this only for equal
seas, whose Fermi momentum is 1.

* The pairs with one momentum have their holes in a crescent (`Crescent`, `Symbols`). There we
  project `Y` on a constant and on the energy of the pair, and Bessel's inequality bounds what that
  misses (`Overlaps`).
* The first projection is the density of `Y`, and the second is the divergence of its current. That
  current needs no new solution of the sea (`Flow`).
* Two *filters* make the projections nearly orthonormal (`Filters`).
* The certificate gives the wakes as data. We compare their tables with those of the density and the
  current (`Currents`, `Wakes`).
-/

open MeasureTheory Real Finset Metric Numerics Jellium.Math Jellium.TwoSided.Sea Jellium.Dipoles
open scoped Shortcuts

namespace Jellium.TwoSided.Wake

/-- On the ball of rule `q`, `F` is near a function that has the table `U`. The two errors add up to
`a`. -/
def Tabled (q : ℕ) (N : ℝ) (F : Space → ℂ) (U : ℕ → Space → ℝ) (M a : ℝ) : Prop :=
  ∃ φ ρ n, IsTable q N φ U M ρ n ∧
    NormLe (volume.restrict (ball 0 (up_extent q))) (fun k => F k - φ k) (a - ρ)

variable {q L : ℕ} {N N' M M' a a' ρ n X δ : ℝ} {f f' F F' : Space → ℂ} {φ w : Space → ℝ}
  {U V : ℕ → Space → ℝ} {ω : Space}

theorem tableNorm_add_le (ha : tableNorm L U ≤ a) (ha' : tableNorm L V ≤ a')
    (hU : ∀ j, Continuous (U j) := by fun_prop) (hV : ∀ j, Continuous (V j) := by fun_prop) :
    tableNorm L (fun j ω => U j ω + V j ω) ≤ a + a' := by
  have cross := (Complex.re_le_norm _).trans (norm_waveOverlap_le 0 invert 1 hU hV ha ha')
  --> cross : (waveOverlap L 0 invert 1 U V).re ≤ a * a'
  rw [waveOverlap_invert, Complex.ofReal_re] at cross
  --> cross : ∑ j ∈ range L, ∫ (ω : Space), U j ω * V j ω ∂sphereMeasure ≤ a * a'
  rw [tableNorm, sqrt_le_iff] at ha ha' ⊢
  --> ha : 0 ≤ a ∧ ∑ j ∈ range L, ∫ (ω : Space), U j ω ^ 2 ∂sphereMeasure ≤ a ^ 2
  --> ha' : 0 ≤ a' ∧ ∑ j ∈ range L, ∫ (ω : Space), V j ω ^ 2 ∂sphereMeasure ≤ a' ^ 2
  --> ⊢ 0 ≤ a + a' ∧ ∑ j ∈ range L, ∫ (ω : Space), (U j ω + V j ω) ^ 2 ∂sphereMeasure ≤ (a + a') ^ 2
  simp (disch := exact integrable_sphere (by fun_prop)) only [add_sq, integral_add, mul_assoc,
    integral_const_mul, sum_add_distrib, ← mul_sum]
  --> ⊢ 0 ≤ a + a' ∧ ∑ x ∈ range L, ∫ (a : Space), U x a ^ 2 ∂sphereMeasure + 2 * ∑ i ∈ range L, ∫ (a : Space), U i a * V i a ∂sphereMeasure + ∑ x ∈ range L, ∫ (a : Space), V x a ^ 2 ∂sphereMeasure ≤ a ^ 2 + 2 * (a * a') + a' ^ 2
  constructor <;> linarith [ha.1, ha.2, ha'.1, ha'.2]

theorem _root_.Jellium.TwoSided.Sea.IsSpectrum.tabled (h : IsSpectrum q N f' U M a n X)
    (hF : HasTransform (up_extent q) f F a') (near : NormLe volume (fun x => f x - f' x) δ)
    (exact : a' = 0 := by simp) : Tabled q N F U M (a + δ) :=
  let ⟨φ, _, ρ, hφ, T, _, _⟩ := h
  ⟨φ, ρ, n, T, ((hF.sub hφ).bessel near).mono (by linarith)⟩

namespace Tabled

theorem add (h : Tabled q N F U M a) (h' : Tabled q N F' V M' a') :
    Tabled q N (fun k => F k + F' k) (fun j ω => U j ω + V j ω) (M + M') (a + a') := by
  obtain ⟨φ, ρ, -, ⟨hq, hN, ⟨_, _⟩, grows, close, -⟩, near⟩ := h
  --> φ : Space → ℝ;  ρ : ℝ
  --> near : NormLe (volume.restrict (ball 0 (up_extent q))) (fun k => F k - ↑(φ k)) (a - ρ)
  --> hq : IsHalfRule q;  hN : 0 ≤ N
  --> grows : ∀ (ω : Space), ‖ω‖ = 1 → HasExpType (up_half_eta q) N M fun θ => ↑(up_extent q * cos θ) * ↑(φ ((up_extent q * cos θ) • ω))
  --> close : (tableNorm (up_half_size q) fun j ω => √(up_layer q j) * φ (up_half_radius q j • ω) - U j ω) ≤ ρ
  --> left✝ : Continuous φ;  right✝ : ∀ (j : ℕ), Continuous (U j)
  obtain ⟨ψ, ρ', -, ⟨-, -, ⟨_, _⟩, grows', close', -⟩, near'⟩ := h'
  --> ψ : Space → ℝ;  ρ' : ℝ
  --> near' : NormLe (volume.restrict (ball 0 (up_extent q))) (fun k => F' k - ↑(ψ k)) (a' - ρ')
  --> grows' : ∀ (ω : Space), ‖ω‖ = 1 → HasExpType (up_half_eta q) N M' fun θ => ↑(up_extent q * cos θ) * ↑(ψ ((up_extent q * cos θ) • ω))
  --> close' : (tableNorm (up_half_size q) fun j ω => √(up_layer q j) * ψ (up_half_radius q j • ω) - V j ω) ≤ ρ'
  --> left✝ : Continuous ψ;  right✝ : ∀ (j : ℕ), Continuous (V j)
  refine ⟨fun k => φ k + ψ k, ρ + ρ', _, ⟨hq, hN, by constructor <;> fun_prop, ?_, ?_, rfl⟩, ?_⟩ <;>
    simp only [Complex.ofReal_add, mul_add, add_sub_add_comm]
  --> ⊢ ∀ (ω : Space), ‖ω‖ = 1 → HasExpType (up_half_eta q) N (M + M') fun θ => ↑(up_extent q * cos θ) * ↑(φ ((up_extent q * cos θ) • ω)) + ↑(up_extent q * cos θ) * ↑(ψ ((up_extent q * cos θ) • ω))
  exacts [fun ω hω => (grows ω hω).add (grows' ω hω), tableNorm_add_le close close', near.add near']

/-- A table may be multiplied by an analytic filter. -/
theorem mul (h : Tabled q N F U M a) (hw : Continuous w) (hN' : 0 ≤ N')
    (le : ∀ k, ‖k‖ ≤ up_extent q → |w k| ≤ X)
    (hM : ∀ ω, ‖ω‖ = 1 → HasExpType (up_half_eta q) N' M' fun θ => w ((up_extent q * cos θ) • ω)) :
    Tabled q (N' + N) (fun k => w k * F k) (fun j ω => w (up_half_radius q j • ω) * U j ω) (M' * M)
      (X * a) := by
  obtain ⟨φ, ρ, -, ⟨hq, hN, ⟨_, _⟩, grows, close, -⟩, near⟩ := h
  --> φ : Space → ℝ;  ρ : ℝ
  --> near : NormLe (volume.restrict (ball 0 (up_extent q))) (fun k => F k - ↑(φ k)) (a - ρ)
  --> hq : IsHalfRule q;  hN : 0 ≤ N
  --> grows : ∀ (ω : Space), ‖ω‖ = 1 → HasExpType (up_half_eta q) N M fun θ => ↑(up_extent q * cos θ) * ↑(φ ((up_extent q * cos θ) • ω))
  --> close : (tableNorm (up_half_size q) fun j ω => √(up_layer q j) * φ (up_half_radius q j • ω) - U j ω) ≤ ρ
  --> left✝ : Continuous φ;  right✝ : ∀ (j : ℕ), Continuous (U j)
  have hX := (abs_nonneg _).trans (le 0 (by simpa using hq.extent_pos.le))
  --> hX : 0 ≤ X
  refine ⟨fun k => w k * φ k, X * ρ, _,
    ⟨hq, add_nonneg hN' hN, by constructor <;> fun_prop,
      fun ω hω => ((hM ω hω).mul (grows ω hω)).congr fun _ => by push_cast; ring, ?_, rfl⟩, ?_⟩
  --> ⊢ (tableNorm (up_half_size q) fun j ω => √(up_layer q j) * (w (up_half_radius q j • ω) * φ (up_half_radius q j • ω)) - w (up_half_radius q j • ω) * U j ω) ≤ X * ρ
  · grw [← close, tableNorm, tableNorm, ← sqrt_sq hX, ← sqrt_mul (sq_nonneg _), mul_sum]
    --> ⊢ √(∑ j ∈ range (up_half_size q), ∫ (ω : Space), (… - w (up_half_radius q j • ω) * U j ω) ^ 2 ∂sphereMeasure) ≤ √(∑ i ∈ range (up_half_size q), X ^ 2 * ∫ (ω : Space), (√(up_layer q i) * φ (up_half_radius q i • ω) - U i ω) ^ 2 ∂sphereMeasure)
    simp only [← integral_const_mul, mul_left_comm √_, ← mul_sub, mul_pow]
    --> ⊢ √(∑ x ∈ range (up_half_size q), ∫ (ω : Space), w (up_half_radius q x • ω) ^ 2 * (√(up_layer q x) * φ (up_half_radius q x • ω) - U x ω) ^ 2 ∂sphereMeasure) ≤ √(∑ x ∈ range (up_half_size q), ∫ (a : Space), X ^ 2 * (√(up_layer q x) * φ (up_half_radius q x • a) - U x a) ^ 2 ∂sphereMeasure)
    refine sqrt_le_sqrt (sum_le_sum fun j hj =>
      integral_mono_ae (integrable_sphere (by fun_prop))
        (integrable_sphere (by fun_prop)) (ae_sphere.mono fun ω hω => ?_))
    --> j : ℕ;  hj : j ∈ range (up_half_size q);  ω : Space;  hω : ‖ω‖ = 1
    --> ⊢ (fun ω => w (up_half_radius q j • ω) ^ 2 * (√(up_layer q j) * φ (up_half_radius q j • ω) - U j ω) ^ 2) ω ≤ (fun a => X ^ 2 * (√(up_layer q j) * φ (up_half_radius q j • a) - U j a) ^ 2) ω
    exact mul_le_mul_of_nonneg_right
      ((abs_le.1 (le _ (by simpa [norm_smul, hω] using hq.abs_radius_le (mem_range.1 hj)))).elim
        sq_le_sq') (sq_nonneg _)
  --> ⊢ NormLe (volume.restrict (ball 0 (up_extent q))) (fun k => (fun k => ↑(w k) * F k) k - ↑((fun k => w k * φ k) k)) (X * a - X * ρ)
  simp only [Complex.ofReal_mul, ← mul_sub]
  --> ⊢ NormLe (volume.restrict (ball 0 (up_extent q))) (fun k => ↑(w k) * (F k - ↑(φ k))) (X * (a - ρ))
  have top := near.const_mul (Complex.norm_of_nonneg hX).le
  --> top : NormLe (volume.restrict (ball 0 (up_extent q))) (fun x => ↑X * (F x - ↑(φ x))) (X * (a - ρ))
  refine (NormLe.of_sq_le (.mul (by fun_prop) near.1.aestronglyMeasurable) top.integrable_sq
    (ae_restrict_of_forall_mem measurableSet_ball fun k hk => ?_) le_rfl).mono top.2
  --> k : Space;  hk : k ∈ ball 0 (up_extent q)
  --> ⊢ ‖((fun k => ↑(w k)) * fun k => F k - ↑(φ k)) k‖ ^ 2 ≤ ‖↑X * (F k - ↑(φ k))‖ ^ 2
  simp only [Pi.mul_apply, norm_mul, Complex.norm_real, norm_eq_abs]
  --> ⊢ (|w k| * ‖F k - ↑(φ k)‖) ^ 2 ≤ (|X| * ‖F k - ↑(φ k)‖) ^ 2
  grw [le k (mem_ball_zero_iff.1 hk).le, abs_of_nonneg hX]

/-- The norm of a transform, from its table. -/
theorem normLe (h : Tabled q N F U M a) (hn : tableNorm (up_half_size q) U = n) :
    NormLe (volume.restrict (ball 0 (up_extent q))) F (n + a + M * aliasing q N 0) :=
  let ⟨_, _, _, T, near⟩ := h
  ((near.add (T.normLe le_rfl)).congr fun _ => sub_add_cancel ..).mono (by linarith [T.norm_eq])

/-- The squared norm is no further below that of the table than it can be above. -/
theorem le_integral (h : Tabled q N F U M a) (hn : tableNorm (up_half_size q) U = n) :
    2 * n ^ 2 - (n + a + M * aliasing q N 0) ^ 2 ≤ ∫ k in ball 0 (up_extent q), ‖F k‖ ^ 2 := by
  have own := NormLe.mk (h.normLe hn).1 le_rfl
  --> own : NormLe (volume.restrict (ball 0 (up_extent q))) F √(∫ (x : Space) in ball 0 (up_extent q), ‖F x‖ ^ 2)
  obtain ⟨φ, ρ, _, T, near⟩ := h
  --> φ : Space → ℝ;  ρ : ℝ;  T : IsTable q N φ U M ρ w✝
  --> near : NormLe (volume.restrict (ball 0 (up_extent q))) (fun k => F k - ↑(φ k)) (a - ρ)
  obtain rfl := hn.symm.trans T.norm_eq
  --> T : IsTable q N φ U M ρ n
  obtain ⟨hM, hρ, hn⟩ := T.nonneg
  --> hM : 0 ≤ M;  hρ : 0 ≤ ρ;  hn : 0 ≤ n
  have low := neg_le_of_abs_le <| (Complex.abs_re_le_norm _).trans
    (T.overlap T (g := invert) (g' := 1) (r := 0) (by rw [invert_spec.1, norm_zero]))
  --> low : -(M * M * aliasing q N 0 ^ 2 + (ρ * n + n * ρ + ρ * ρ)) ≤ ((ballOverlap (up_extent q) invert 1 (fun x => ↑(φ x)) fun x => ↑(φ x)) - waveOverlap (up_half_size q) (up_half_radius q) invert 1 U U).re
  have high := (T.normLe le_rfl).2
  --> high : √(∫ (x : Space) in ball 0 (up_extent q), ‖↑(φ x)‖ ^ 2) ≤ n + ρ + M * aliasing q N 0
  have close := (own.sub near).2
  --> close : √(∫ (x : Space) in ball 0 (up_extent q), ‖F x - (F x - ↑(φ x))‖ ^ 2) ≤ √(∫ (x : Space) in ball 0 (up_extent q), ‖F x‖ ^ 2) + (a - ρ)
  simp only [T.self, ballOverlap, invert_spec, inner_zero_left, Math.cis_zero, one_mul, ← sq,
    ← Complex.ofReal_pow, integral_complex_ofReal, Complex.sub_re, Complex.ofReal_re,
    sub_sub_cancel, Complex.norm_real, norm_eq_abs, sq_abs] at low high close
  --> low : -(M ^ 2 * aliasing q N 0 ^ 2 + (ρ * n + n * ρ + ρ ^ 2)) ≤ (∫ (x : Space) in ball 0 (up_extent q), φ x ^ 2) - n ^ 2
  --> high : √(∫ (x : Space) in ball 0 (up_extent q), φ x ^ 2) ≤ n + ρ + M * aliasing q N 0
  --> close : √(∫ (x : Space) in ball 0 (up_extent q), φ x ^ 2) ≤ …
  rw [← sq_sqrt (integral_nonneg fun _ => sq_nonneg _)] at low ⊢
  --> low : … ≤ √… ^ 2 - n ^ 2
  --> ⊢ 2 * n ^ 2 - (n + a + M * aliasing q N 0) ^ 2 ≤ √(∫ (x : Space) in ball 0 (up_extent q), ‖F x‖ ^ 2) ^ 2
  have := near.nonneg
  --> this : 0 ≤ a - ρ
  have e : 0 ≤ M * aliasing q N 0 := mul_nonneg hM (sqrt_nonneg _)
  set x := √(∫ k in ball 0 (up_extent q), φ k ^ 2)
  linear_combination low + 2 * (a - ρ) * high + 2 * (n + ρ) * e + sq_nonneg (a - ρ) +
    2 * x * close + two_mul_le_add_sq x √(∫ k in ball 0 (up_extent q), ‖F k‖ ^ 2)

end Tabled

/-- Parseval's identity for an axial table. -/
theorem tableNorm_axial {m : ℕ} {u : ℕ → ℕ → ℝ}
    (e : ∀ j < m, ∀ ω, ‖ω‖ = 1 → U j ω = ∑ l ∈ range L, u l j * realY l 0 0 ω) :
    tableNorm m U = √(∑ j ∈ range m, ∑ l ∈ range L, u l j ^ 2) := by
  refine congrArg _ (sum_congr rfl fun j hj =>
    (integral_congr_ae
      (ae_sphere.mono fun ω hω => congrArg (· ^ 2) (e j (mem_range.1 hj) ω hω))).trans ?_)
  --> j : ℕ;  hj : j ∈ range m
  --> ⊢ ∫ (a : Space), (∑ l ∈ range L, u l j * realY l 0 0 a) ^ 2 ∂sphereMeasure = ∑ l ∈ range L, u l j ^ 2
  simpa [wave, sq] using
    integral_wave_mul (m := 0) (L := L) (L' := L) (u := u) (v := u) (Nat.succ_pos _) j

/-- The radial part of a vector harmonic that is symmetric about the axis. -/
theorem radial_realY (hω : ‖ω‖ = 1) (l : ℕ) {x z : ℝ} (h : l = 0 → x = 0) :
    letI Y (n : ℕ) := realY n 0 0 ω / √(2 * n + 1) / √(2 * l + 1)
    x * (ω 0 * realY l 1 0 ω + ω 1 * realY l 1 1 ω) + z * (ω 2 * realY l 0 0 ω) =
      (l * z + √(2 * l * (l + 1)) * x) * Y (l - 1) +
        ((l + 1) * z - √(2 * l * (l + 1)) * x) * Y (l + 1) := by
  have axial (n : ℕ) : realY n 0 0 ω = √(2 * n + 1) * (legendre n (ω 2) / √(4 * π)) := by
    rw [Kinetic.realY_axial hω, sqrt_div (by positivity)]; /-> ⊢ √(2 * ↑n + 1) / √(4 * π) * legendre n (ω.ofLp 2) = √(2 * ↑n + 1) * (legendre n (ω.ofLp 2) / √(4 * π)) -/ ring
  -- Across the axis we have `sin θ` times a harmonic of order 1, which is a difference of two
  -- Legendre polynomials.
  have across : x * (ω 0 * realY l 1 0 ω + ω 1 * realY l 1 1 ω) =
      x * (√(2 * l * (l + 1)) /
        √(2 * l + 1) / √(4 * π) * (legendre (l - 1) (ω 2) - legendre (l + 1) (ω 2))) := by
    obtain _ | l := l
    --> h : 0 = 0 → x = 0
    --> ⊢ x * (ω.ofLp 0 * realY 0 1 0 ω + ω.ofLp 1 * realY 0 1 1 ω) = x * (√(2 * ↑0 * (↑0 + 1)) / √(2 * ↑0 + 1) / √(4 * π) * (legendre (0 - 1) (ω.ofLp 2) - legendre (0 + 1) (ω.ofLp 2)))
    · simp [h]
    --> h : l + 1 = 0 → x = 0
    --> ⊢ x * (ω.ofLp 0 * realY (l + 1) 1 0 ω + ω.ofLp 1 * realY (l + 1) 1 1 ω) = x * (√(2 * ↑(l + 1) * (↑(l + 1) + 1)) / √(2 * ↑(l + 1) + 1) / √(4 * π) * (legendre (l + 1 - 1) (ω.ofLp 2) - legendre (l + 1 + 1) (ω.ofLp 2)))
    have unit := EuclideanSpace.real_norm_sq_eq ω
    --> unit : ‖ω‖ ^ 2 = ∑ i, ω.ofLp i ^ 2
    obtain ⟨e, e'⟩ := legendreSlope_succ l (ω 2)
    --> e : legendreSlope (l + 1) (ω.ofLp 2) = (↑l + 1) * legendre l (ω.ofLp 2) + ω.ofLp 2 * legendreSlope l (ω.ofLp 2)
    --> e' : ω.ofLp 2 * legendreSlope (l + 1) (ω.ofLp 2) = (↑l + 1) * legendre (l + 1) (ω.ofLp 2) + legendreSlope l (ω.ofLp 2)
    have step := mul_legendre (l + 1) (ω 2)
    --> step : (2 * ↑(l + 1) + 1) * (ω.ofLp 2 * legendre (l + 1) (ω.ofLp 2)) = (↑(l + 1) + 1) * legendre (l + 1 + 1) (ω.ofLp 2) + ↑(l + 1) * legendre (l + 1 - 1) (ω.ofLp 2)
    have norm : √2 / √(gegenbauerNorm 1 l) / √(2 * π) =
        √(2 * (l + 1) * (l + 1 + 1)) / √(2 * (l + 1) + 1) / √(4 * π) * (l + 3 / 2) := by
      refine (sq_eq_sq₀ (by positivity) (by positivity)).1 ?_
      --> ⊢ (√2 / √(gegenbauerNorm 1 l) / √(2 * π)) ^ 2 = (… * (↑l + 3 / 2)) ^ 2
      simp (disch := positivity) only [mul_pow, div_pow, gegenbauerNorm, sq_sqrt]
      --> ⊢ 2 / (2 * ((2 ^ 1) ^ 2 * ↑(Nat.factorial 1) ^ 2) * ↑l.factorial / ((2 * ↑l + 2 * ↑1 + 1) * ↑(2 * 1 + l).factorial)) / (2 * π) = 2 * (↑l + 1) * (↑l + 1 + 1) / (2 * (↑l + 1) + 1) / (4 * π) * (↑l + 3 / 2) ^ 2
      push_cast [add_comm 2 l, Nat.factorial]
      --> ⊢ 2 / (2 * ((2 ^ 1) ^ 2 * 1 ^ 2) * ↑l.factorial / ((2 * ↑l + 2 * 1 + 1) * ((↑l + 1 + 1) * ((↑l + 1) * ↑l.factorial)))) / (2 * π) = …
      field
    have slope : legendre l (ω 2) - legendre (l + 1 + 1) (ω 2) =
        (l + 3 / 2) * ((ω 0 ^ 2 + ω 1 ^ 2) * gegenbauer 1 l (ω 2) 1) := by
      push_cast [legendreSlope.eq_1 (l + 1), hω, Fin.sum_univ_three] at e e' step unit
      --> e : (↑l + 1) * (↑l + 1 + 1) / 2 * gegenbauer 1 l (ω.ofLp 2) 1 = …
      --> e' : ω.ofLp 2 * ((↑l + 1) * (↑l + 1 + 1) / 2 * gegenbauer 1 l (ω.ofLp 2) 1) = …
      --> step : (2 * (↑l + 1) + 1) * … = (↑l + 1 + 1) * legendre (l + 1 + 1) (ω.ofLp 2) + (↑l + 1) * legendre l (ω.ofLp 2)
      --> unit : 1 ^ 2 = ω.ofLp 0 ^ 2 + ω.ofLp 1 ^ 2 + ω.ofLp 2 ^ 2
      refine mul_left_cancel₀ (a := ((l + 1) * (l + 2) : ℝ)) (by positivity) ?_
      --> ⊢ (↑l + 1) * (↑l + 2) * (legendre l (ω.ofLp 2) - legendre (l + 1 + 1) (ω.ofLp 2)) = (↑l + 1) * (↑l + 2) * ((↑l + 3 / 2) * …)
      linear_combination (2 * l + 3) *
        (ω 2 * e' - e + (l + 1) * (l + 2) / 2 * gegenbauer 1 l (ω 2) 1 * unit) + (l + 1) * step
    push_cast [slope, ← mul_assoc _ (l + 3 / 2 : ℝ), ← norm]
    --> ⊢ … = x * (√2 / √(gegenbauerNorm 1 l) / √(2 * π) * ((ω.ofLp 0 ^ 2 + ω.ofLp 1 ^ 2) * gegenbauer 1 l (ω.ofLp 2) 1))
    simp only [realY, solidY, Complex.div_ofReal_re, Complex.div_ofReal_im]
    simp [hω, -sqrt_mul, -sqrt_mul', -mul_eq_mul_left_iff]
    --> ⊢ x * (ω.ofLp 0 * (√2 * (ω.ofLp 0 * gegenbauer 1 l (ω.ofLp 2) 1 / (√(gegenbauerNorm 1 l) * √(2 * π)))) + ω.ofLp 1 * (√2 * (ω.ofLp 1 * gegenbauer 1 l (ω.ofLp 2) 1 / (√(gegenbauerNorm 1 l) * √(2 * π))))) = …
    ring
  -- Along the axis, Bonnet's recursion gives the same two.
  simp (disch := positivity) only [across, axial, mul_div_cancel_left₀]
  --> ⊢ x * (√(2 * ↑l * (↑l + 1)) / √(2 * ↑l + 1) / √(4 * π) * (legendre (l - 1) (ω.ofLp 2) - legendre (l + 1) (ω.ofLp 2))) + z * (ω.ofLp 2 * (√(2 * ↑l + 1) * (legendre l (ω.ofLp 2) / √(4 * π)))) = (↑l * z + √(2 * ↑l * (↑l + 1)) * x) * (legendre (l - 1) (ω.ofLp 2) / √(4 * π) / √(2 * ↑l + 1)) + … * (legendre (l + 1) (ω.ofLp 2) / √(4 * π) / √(2 * ↑l + 1))
  nth_rw 2 [← div_sqrt (x := 2 * l + 1)]
  --> ⊢ … + z * (ω.ofLp 2 * ((2 * ↑l + 1) / √(2 * ↑l + 1) * (legendre l (ω.ofLp 2) / √(4 * π)))) = …
  linear_combination z / √(2 * l + 1) / √(4 * π) * mul_legendre l (ω 2)

end Jellium.TwoSided.Wake

end Jellium.Upper.TwoSided.Wake.Combinations

section Jellium.Upper.TwoSided.Wake.Filters

/-!
# The weights of the wakes

A *sieve* is the weight that a wake gives to a pair, and is linear in the energy of that pair. Its
coefficients are entire functions of the momentum, so we can multiply tables by them. This file
reads `Cosines.py`, and its results are `FilterChecks.areSieves` and `FilterChecks.tabled`.
-/

open Real Finset Numerics Jellium.Math Jellium.TwoSided.Sea
open scoped Shortcuts

namespace Jellium.TwoSided.Wake

/-- The assertions of `Cosines.py`. -/
structure FilterChecks : Prop where
  band : 2 ≤ up_wake_band ∧ up_wake_band < up_filter_cells * up_filter_step
  cells : ∀ i < up_filter_cells, up_sifts (i * up_filter_step) ((i + 1) * up_filter_step) = 1

/-- The weight in wake `c` of a pair with the momentum `r` and the `uptake` `L`. -/
noncomputable def sieve (c : ℕ) (r L : ℝ) : ℝ := up_sieve c 0 r + up_sieve c 1 r * L

variable {c p : ℕ} {r : ℝ}

@[fun_prop]
theorem continuous_sieve : Continuous (up_sieve c p) := by
  unfold up_sieve up_sieve_of up_filter
  --> ⊢ Continuous fun q => if c = 0 then if p = 0 then ∑ n ∈ range up_filter_size, up_filter_term 0 n * cos (up_filter_radius n * q) else 0 else (∑ n ∈ range up_filter_size, up_filter_term 1 n * cos (up_filter_radius n * q)) * if p = 0 then -up_sea * (q * ∑ n ∈ range up_filter_size, up_filter_term 0 n * cos (up_filter_radius n * q)) ^ 2 else if p = 1 then 1 else -up_sea
  split_ifs <;> fun_prop

theorem up_sieve_abs : up_sieve c p |r| = up_sieve c p r :=
  abs_by_cases (up_sieve c p · = _) rfl (by simp [up_sieve, up_sieve_of, up_filter])

namespace FilterChecks

variable (H : FilterChecks)
include H

theorem radius_mono : Monotone up_filter_radius ∧ ∀ n, 0 ≤ up_filter_radius n :=
  have h := div_nonneg pi_nonneg (zero_le_two.trans H.band.1)
  ⟨Nat.mono_cast.mul_const h, fun n => mul_nonneg n.cast_nonneg h⟩

/-- The filters change little across a cell, so the conditions hold in the whole band. -/
theorem sifts {q : Space} (hq : ‖q‖ ≤ up_wake_band) :
    Sifts q (sieve · ‖q‖) ∧ ∀ c < 2, ∀ p < 3, |up_sieve c p ‖q‖| * ‖q‖ ^ p ≤ up_sieve_top c p := by
  have lt := hq.trans_lt H.band.2
  --> lt : ‖q‖ < ↑up_filter_cells * up_filter_step
  have step := pos_of_mul_pos_right ((norm_nonneg q).trans_lt lt) (Nat.cast_nonneg _)
  --> step : 0 < up_filter_step
  obtain ⟨x, y, h, x₀, hx, hy⟩ : ∃ x y, up_sifts x y = 1 ∧ 0 ≤ x ∧ x ≤ ‖q‖ ∧ ‖q‖ ≤ y :=
    ⟨_, _, H.cells _ ((Nat.floor_lt (by positivity)).2 ((div_lt_iff₀ step).2 lt)),
      by positivity, (le_div_iff₀ step).1 (Nat.floor_le (by positivity)),
      (div_le_iff₀ step).1 (Nat.lt_floor_add_one _).le⟩
  -- The cell runs from `x` to `y`. A filter is a sum of cosines, so we know a bound on its slope.
  have near (z) : |(|up_filter z ‖q‖|) - (|up_filter z x|)| ≤ up_filter_bound z 1 * (y - x) := by
    grw [abs_abs_sub_abs_le, up_filter, up_filter, ← sum_sub_distrib, up_filter_bound, sum_mul]
    --> ⊢ |∑ x_1 ∈ range up_filter_size, (up_filter_term z x_1 * cos (up_filter_radius x_1 * ‖q‖) - up_filter_term z x_1 * cos (up_filter_radius x_1 * x))| ≤ ∑ i ∈ range up_filter_size, |up_filter_term z i| * up_filter_radius i ^ 1 * (y - x)
    refine norm_sum_le_of_le (E := ℝ) _ fun n _ => ?_
    --> n : ℕ;  x✝ : n ∈ range up_filter_size
    --> ⊢ ‖up_filter_term z n * cos (up_filter_radius n * ‖q‖) - up_filter_term z n * cos (up_filter_radius n * x)‖ ≤ |up_filter_term z n| * up_filter_radius n ^ 1 * (y - x)
    have := H.radius_mono.2 n
    --> this : 0 ≤ up_filter_radius n
    grw [← mul_sub, norm_eq_abs, abs_mul, abs_cos_sub_cos_le, ← mul_sub,
      abs_of_nonneg (mul_nonneg this (sub_nonneg.2 hx)), hy, pow_one, mul_assoc]
  have top (z) := sub_le_iff_le_add'.1 (le_of_abs_le (near z))
  --> top : ∀ (z : ℕ), |up_filter z ‖q‖| ≤ |up_filter z x| + up_filter_bound z 1 * (y - x)
  have y₀ := (norm_nonneg q).trans hy
  --> y₀ : 0 ≤ y
  have ν : 0 < up_sea := by unfold up_sea; positivity
  have mono {a A b B : ℝ} (h : up_sea * A ^ 2 * B ≤ 1) (ha : |a| ≤ A) (hb : b ≤ B) :
      up_sea * a ^ 2 * b ≤ 1 := by
    grw [hb, le_max_left B 0, ← sq_abs, ha]
    --> ⊢ up_sea * A ^ 2 * max B 0 ≤ 1
    obtain e | e := max_choice B 0 <;> simp [e, h]
  -- The checker has tested each condition with the worst values in that cell.
  obtain ⟨share, square, le⟩ := one_ne_zero.ite_eq_left_iff.1 h
  --> share : up_sea * (fun z => |up_filter z x| + up_filter_bound z 1 * (y - x)) 0 ^ 2 * (3 * min y 2 / 4 - min x 2 ^ 3 / 16) ≤ 1
  --> square : up_sea * (y * (fun z => |up_filter z x| + up_filter_bound z 1 * (y - x)) 1) ^ 2 * (y ^ 2 - min x 2 ^ 2 + 3 * min y 2 / 2 + min y 2 ^ 3 / 4 - min x 2 ^ 5 / 160 - up_sea * (x * max ((fun z => |up_filter z x| + up_filter_bound z 1 * (y - x)) 0 - 2 * (up_filter_bound 0 1 * (y - x))) 0) ^ 2) ≤ 1
  --> le : ∀ c < 2, ∀ p < 3, |up_sieve_of c p y ((fun z => |up_filter z x| + up_filter_bound z 1 * (y - x)) 0) ((fun z => |up_filter z x| + up_filter_bound z 1 * (y - x)) 1)| * y ^ p ≤ up_sieve_top c p
  refine ⟨sifts_of_le (ν := up_sea) (b := up_filter 1 ‖q‖) rfl (mono share (top 0) ?_)
    (mono square (by grw [abs_mul, abs_norm, hy, top]) ?_) (by simp [sieve, up_sieve, up_sieve_of])
    fun _ => by simp [sieve, up_sieve, up_sieve_of]; ring, fun c h p hp => .trans ?_ (le c h p hp)⟩
  --> ⊢ crescentShare ‖q‖ ≤ 3 * min y 2 / 4 - min x 2 ^ 3 / 16
  · unfold crescentShare; /-> ⊢ 3 * min ‖q‖ 2 / 4 - min ‖q‖ 2 ^ 3 / 16 ≤ 3 * min y 2 / 4 - min x 2 ^ 3 / 16 -/ gcongr
  --> ⊢ crescentSquare ‖q‖ - up_sea * (‖q‖ * up_filter 0 ‖q‖) ^ 2 ≤ y ^ 2 - min x 2 ^ 2 + 3 * min y 2 / 2 + min y 2 ^ 3 / 4 - min x 2 ^ 5 / 160 - up_sea * (x * max ((fun z => |up_filter z x| + up_filter_bound z 1 * (y - x)) 0 - 2 * (up_filter_bound 0 1 * (y - x))) 0) ^ 2
  · rw [crescentSquare, ← sq_abs (‖q‖ * _), abs_mul, abs_norm]
    --> ⊢ ‖q‖ ^ 2 - min ‖q‖ 2 ^ 2 + 3 * min ‖q‖ 2 / 2 + min ‖q‖ 2 ^ 3 / 4 - min ‖q‖ 2 ^ 5 / 160 - up_sea * (‖q‖ * |up_filter 0 ‖q‖|) ^ 2 ≤ …
    gcongr
    --> ⊢ … ≤ |up_filter 0 ‖q‖|
    exact max_le (by linarith [neg_le_of_abs_le (near 0)]) (abs_nonneg _)
  --> c : ℕ;  h : c < 2;  p : ℕ;  hp : p < 3
  --> ⊢ |up_sieve c p ‖q‖| * ‖q‖ ^ p ≤ |up_sieve_of c p y ((fun z => |up_filter z x| + up_filter_bound z 1 * (y - x)) 0) ((fun z => |up_filter z x| + up_filter_bound z 1 * (y - x)) 1)| * y ^ p
  have := (top 0).trans (le_abs_self _)
  --> this : |up_filter 0 ‖q‖| ≤ ||up_filter 0 x| + up_filter_bound 0 1 * (y - x)|
  have := (top 1).trans (le_abs_self _)
  --> this : |up_filter 1 ‖q‖| ≤ ||up_filter 1 x| + up_filter_bound 1 1 * (y - x)|
  simp only [up_sieve, up_sieve_of, apply_ite abs, abs_mul, abs_pow, abs_norm, abs_of_nonneg y₀]
  split_ifs <;> gcongr

theorem areSieves : AreSieves up_wake_band sieve :=
  ⟨fun _ => by unfold sieve; fun_prop, fun _ h => (H.sifts h.le).1⟩

theorem degree_nonneg (R : IsHalfRule 3) : 0 ≤ up_sieve_degree := by
  have := R.degree_nonneg (H.radius_mono.2 up_filter_size)
  --> this : 0 ≤ up_half_degree 3 (up_filter_radius up_filter_size)
  unfold up_sieve_degree; /-> ⊢ 0 ≤ 3 * up_half_degree 3 (up_filter_radius up_filter_size) + 2 + 2 -/ positivity

theorem hasExpType_filter {σ : ℝ} (hσ : 0 < σ) (z : ℕ) :
    HasExpType σ (up_filter_radius up_filter_size) (up_filter_bound z 0) (up_filter z ·) := by
  simp only [up_filter, up_filter_bound, Complex.ofReal_sum, Complex.ofReal_mul]
  --> ⊢ HasExpType σ (up_filter_radius up_filter_size) (∑ n ∈ range up_filter_size, |up_filter_term z n| * up_filter_radius n ^ 0) fun x => ∑ x_1 ∈ range up_filter_size, ↑(up_filter_term z x_1) * ↑(cos (up_filter_radius x_1 * x))
  refine .sum hσ fun n hn => .real_mul (.mono ?_ (H.radius_mono.1 (mem_range_le hn)) le_rfl) _
  --> n : ℕ;  hn : n ∈ range up_filter_size
  --> ⊢ HasExpType σ (up_filter_radius n) (up_filter_radius n ^ 0) fun x => ↑(cos (up_filter_radius n * x))
  exact Strip.of_entire (g := fun z => .cos (up_filter_radius n * z)) hσ (by fun_prop) (by simp)
    fun z _ => (norm_cos_le_exp _).trans (by simp [abs_of_nonneg (H.radius_mono.2 n)])

/-- A sieve is a product of filters and of powers, whose rates of growth add up. -/
theorem hasExpType (R : IsHalfRule 3) (hp : p < 3) :
    HasExpType (up_half_eta 3) up_sieve_degree (up_sieve_growth c p) fun θ =>
      up_sieve c p (up_extent 3 * cos θ) * (up_extent 3 * cos θ : ℝ) ^ p := by
  have filter (z) := R.hasExpType_ellipse (H.hasExpType_filter R.strip_pos z) (H.radius_mono.2 _)
  --> filter : ∀ (z : ℕ), HasExpType (up_half_eta 3) (up_half_degree 3 (up_filter_radius up_filter_size)) (up_filter_bound z 0) fun θ => ↑(up_filter z (up_extent 3 * cos θ))
  have degree := R.degree_nonneg (H.radius_mono.2 up_filter_size)
  --> degree : 0 ≤ up_half_degree 3 (up_filter_radius up_filter_size)
  have k := hasExpType_cos R.eta_pos R.extent_pos
  --> k : HasExpType (up_half_eta 3) 1 (up_extent 3) fun θ => ↑(up_extent 3 * cos θ)
  have power (p : ℕ) :
      HasExpType (up_half_eta 3) p (up_extent 3 ^ p) fun θ => (up_extent 3 * cos θ : ℝ) ^ p := by
    induction p with
    --> hp : p < 3  ⊢ HasExpType (up_half_eta 3) (↑0) (up_extent 3 ^ 0) fun θ => ↑(up_extent 3 * cos θ) ^ 0
    | zero => simpa using .const R.eta_pos norm_one.le
    --> ih : HasExpType (up_half_eta 3) (↑p) (up_extent 3 ^ p) fun θ => ↑(up_extent 3 * cos θ) ^ p
    --> ⊢ HasExpType (up_half_eta 3) (↑(p + 1)) (up_extent 3 ^ (p + 1)) fun θ => ↑(up_extent 3 * cos θ) ^ (p + 1)
    | succ p ih => simpa only [pow_succ, Nat.cast_succ] using ih.mul k
  have const (x : ℝ) := HasExpType.const (M := |x|) R.eta_pos (Complex.norm_real x).le
  --> const : ∀ (x : ℝ), HasExpType (up_half_eta 3) 0 |x| fun x_1 => ↑x
  refine .mul ?_ ((power p).mono (mod_cast Nat.le_of_lt_succ hp) le_rfl)
  --> ⊢ HasExpType (up_half_eta 3) (3 * up_half_degree 3 (up_filter_radius up_filter_size) + 2) |up_sieve_of c p up_wake_band (up_filter_bound 0 0) (up_filter_bound 1 0)| fun θ => …
  simp only [up_sieve, up_sieve_of]
  split_ifs <;> simp only [abs_mul, sq, abs_of_nonneg (filter _).nonneg, up_wake_band,
    abs_of_pos R.extent_pos, Complex.ofReal_mul] at k ⊢
  --> h✝¹ : c = 0;  h✝ : p = 0
  --> k : HasExpType (up_half_eta 3) 1 (up_extent 3) fun θ => ↑(up_extent 3) * ↑(cos θ)
  --> ⊢ HasExpType (up_half_eta 3) … (up_filter_bound 0 0) fun θ => ↑(up_filter 0 (up_extent 3 * cos θ))
  · exact (filter 0).mono (by linarith) le_rfl
  --> h✝¹ : c = 0;  h✝ : ¬p = 0
  --> k : HasExpType (up_half_eta 3) 1 (up_extent 3) fun θ => ↑(up_extent 3) * ↑(cos θ)
  --> ⊢ HasExpType (up_half_eta 3) (3 * up_half_degree 3 (up_filter_radius up_filter_size) + 2) |0| fun θ => ↑0
  · exact (const 0).mono (by linarith) le_rfl
  --> h✝¹ : ¬c = 0;  h✝ : p = 0
  --> k : HasExpType (up_half_eta 3) 1 (up_extent 3) fun θ => ↑(up_extent 3) * ↑(cos θ)
  --> ⊢ HasExpType (up_half_eta 3) … (up_filter_bound 1 0 * (|(-up_sea)| * (up_extent 3 * up_filter_bound 0 0 * (up_extent 3 * up_filter_bound 0 0)))) fun θ => ↑(up_filter 1 (up_extent 3 * cos θ)) * (↑(-up_sea) * (↑(up_extent 3) * ↑(cos θ) * ↑(up_filter 0 (up_extent 3 * cos θ)) * (↑(up_extent 3) * ↑(cos θ) * ↑(up_filter 0 (up_extent 3 * cos θ)))))
  · exact ((filter 1).mul ((const _).mul ((k.mul (filter 0)).mul (k.mul (filter 0))))).mono
      (by linarith) le_rfl
  --> h✝² : ¬c = 0;  h✝¹ : ¬p = 0;  h✝ : p = 1
  --> k : HasExpType (up_half_eta 3) 1 (up_extent 3) fun θ => ↑(up_extent 3) * ↑(cos θ)
  --> ⊢ HasExpType (up_half_eta 3) … (up_filter_bound 1 0 * |1|) fun θ => ↑(up_filter 1 (up_extent 3 * cos θ)) * ↑1
  all_goals exact ((filter 1).mul (const _)).mono (by linarith) le_rfl

/-- A table, times a weight and a homogeneous function `g`. -/
theorem tabled {N M a : ℝ} {F : Space → ℂ} {U : ℕ → Space → ℝ} (hc : c < 2) (h : Tabled 3 N F U M a)
    (p : Fin 3) (g : Space → ℝ) (G : ℝ) (hg : Continuous g := by fun_prop)
    (e : ∀ (r : ℝ) k, g (r • k) = r ^ p.1 * g k := by simp [norm_smul, mul_pow])
    (le : ∀ k, |g k| ≤ G * ‖k‖ ^ p.1 := by simp) :
    letI w (k : Space) := up_sieve c p ‖k‖ * g k
    Tabled 3 (up_sieve_degree + N) (fun k => w k * F k)
      (fun j ω => w (up_half_radius 3 j • ω) * U j ω) (G * up_sieve_growth c p * M)
      (G * up_sieve_top c p * a) := by
  obtain ⟨-, -, -, ⟨R, -⟩, -⟩ := id h
  --> R : IsHalfRule 3
  have : 0 ≤ G := by simpa using (abs_nonneg _).trans (le Dir.up)
  refine h.mul (w := fun k => up_sieve c p ‖k‖ * g k) (by fun_prop)
    (H.degree_nonneg R) (fun k hk => ?_) fun ω hω =>
      ((H.hasExpType R p.2).const_mul (c := g ω) (by simpa [hω] using le ω)).congr fun θ => ?_
  --> k : Space;  hk : ‖k‖ ≤ up_extent 3  ⊢ |up_sieve c ↑p ‖k‖ * g k| ≤ G * up_sieve_top c ↑p
  · grw [abs_mul, le, mul_left_comm, (H.sifts hk).2 c hc p p.2]
  --> ω : Space;  hω : ‖ω‖ = 1;  θ : ℝ
  --> ⊢ ↑(g ω) * (↑(up_sieve c (↑p) (up_extent 3 * cos θ)) * ↑(up_extent 3 * cos θ) ^ ↑p) = ↑(up_sieve c ↑p ‖(up_extent 3 * cos θ) • ω‖ * g ((up_extent 3 * cos θ) • ω))
  · rw [e, norm_smul, hω, mul_one, norm_eq_abs, up_sieve_abs]; push_cast; /-> ⊢ ↑(g ω) * (… * (↑(up_extent 3) * Complex.cos ↑θ) ^ ↑p) = ↑(up_sieve c (↑p) (up_extent 3 * cos θ)) * ((↑(up_extent 3) * Complex.cos ↑θ) ^ ↑p * ↑(g ω)) -/ ring

end FilterChecks

end Jellium.TwoSided.Wake

end Jellium.Upper.TwoSided.Wake.Filters

section Jellium.Upper.TwoSided.Wake.Flow

/-!
# The density and the current of a kick

The inverse of `T[u]` is symmetric, so it carries no current of its own. The transition current of a
kick is therefore the whole density times half the velocity that the kick imparts. By the equation
of continuity, its divergence sums the pairs with their energy as a weight. That is `sifted_kick`.
-/

open MeasureTheory Real Metric Jellium.Kick Jellium.Math Jellium.Dipoles
open scoped Shortcuts RealInnerProductSpace

noncomputable section

namespace Jellium.TwoSided.Wake

section Definitions

variable (u f ψ : Space → ℂ) (x y k : Space)

/-- The kernel of the inverse of `T[u]`. -/
def seaGreen : ℂ := inner ℂ (fermiVec 1 x) (seaInverse 1 u (fermiVec 1 y))

/-- The wave `ψ`, with all its scatterings within the sea. -/
def dress : ℂ := ψ x - ∫ z, (u z - 1) * seaGreen u z x * ψ z

/-- The symbol of the multiplication by `f`. -/
def fieldSymbol : ℂ := f x * (𝔰 * cis ⟪x, k⟫)

/-- The symbol of `f T[u]⁻¹`. -/
def kickSymbol : ℂ := f x * dress u (𝔰 * cis ⟪·, k⟫) x

end Definitions

variable {u f φ ψ : Space → ℂ} {i : Fin 3} (x y k p q : Space)

theorem isBdd_planeWave : IsBdd (𝔰 * cis ⟪·, k⟫) := ⟨by fun_prop, ‖𝔰‖, by simp⟩

theorem synth_const_mul (c : ℂ) : synth 1 (c * φ ·) x = c * synth 1 φ x := by
  simp only [mul_comm c, synth_mul_const]

/-- Integration by parts. -/
theorem unitHat_of_hasSlant (h : Meter.HasSlant i f (φ · * .I)) (hf : Integrable f)
    (hφ : Integrable φ) : unitHat φ p = p i * unitHat f p := by
  have wave (x) :
      HasLineDerivAt ℝ (fourierWave p) (fourierWave p x * (-p i * .I)) x (.single i 1) := by
    simpa [HasLineDerivAt, fourierWave, inner_add_right, inner_smul_right,
        EuclideanSpace.inner_single_right] using
      (((hasDerivAt_mul_const (x := 0) (p i)).const_add ⟪p, x⟫).neg.ofReal_comp.mul_const
        Complex.I).cexp
  have key := integral_bilinear_hasLineDerivAt_right_eq_neg_left_of_integrable (B := .mul ℝ ℂ)
    (by
      --> ⊢ Integrable (fun x => ((ContinuousLinearMap.mul ℝ ℂ) (fourierWave p x * (-↑(p.ofLp i) * Complex.I))) (f x)) volume
      simpa only [ContinuousLinearMap.mul_apply', mul_assoc (fourierWave ..)] using
        integrable_fourierWave_mul (hf.const_mul _))
    (integrable_fourierWave_mul (hφ.mul_const _))
    (integrable_fourierWave_mul hf) (fun x _ => wave x) fun x _ => h.hasLineDerivAt x
  --> key : ∫ (x : Space), ((ContinuousLinearMap.mul ℝ ℂ) (fourierWave p x)) (φ x * Complex.I) = -∫ (x : Space), ((ContinuousLinearMap.mul ℝ ℂ) (fourierWave p x * (-↑(p.ofLp i) * Complex.I))) (f x)
  simp only [ContinuousLinearMap.mul_apply', mul_right_comm _ _ (f _), ← mul_assoc,
    integral_mul_const] at key
  --> key : (∫ (a : Space), fourierWave p a * φ a) * Complex.I = -((∫ (a : Space), fourierWave p a * f a) * -↑(p.ofLp i) * Complex.I)
  exact mul_right_cancel₀ Complex.I_ne_zero (by unfold unitHat hat; /-> ⊢ (↑(√((2 * π) ^ 3))⁻¹ * ∫ (x : Space), fourierWave p x * φ x) * Complex.I = ↑(p.ofLp i) * (↑(√((2 * π) ^ 3))⁻¹ * ∫ (x : Space), fourierWave p x * f x) * Complex.I -/ linear_combination 𝔰 * key)

/-! ### A local field -/

theorem synth_fieldSymbol : synth 1 (fieldSymbol f x) (-y) = f x * fermiKernel 1 (x - y) :=
  (synth_const_mul ..).trans (congrArg _ (synth_planeWave ..))

theorem transfer_fieldSymbol : transfer (fieldSymbol f) p k = 𝔰 * unitHat f (p - k) := by
  simp only [transfer, fieldSymbol, mul_comm 𝔰, ← mul_assoc, unitHat_mul_const, unitHat_mul_cis]

theorem scatters_field (hb : MemLp f ⊤) (hi : Integrable f) (hc : Continuous f) :
    Scatters (excitation 1 f) (fieldSymbol f) := by
  refine ⟨isSymbol_mul (C := ‖𝔰‖) hi (by simp), isHS_excitation 1 hb hi, fun y =>
    ⟨mulOp f (fermiVec 1 y), ?_, by rw [excitation_apply, fermiProj_fermiVec]; /-> y : Space  ⊢ (mulOp f) (fermiVec 1 y) - (fermiProj 1) ((mulOp f) (fermiVec 1 y)) = (1 - fermiProj 1) ((mulOp f) (fermiVec 1 y)) -/ rfl⟩⟩
  --> y : Space  ⊢ ((mulOp f) (fermiVec 1 y)).toFun =ᵐ[volume] fun x => synth 1 (fieldSymbol f x) (-y)
  simp only [synth_fieldSymbol]
  --> ⊢ ((mulOp f) (fermiVec 1 y)).toFun =ᵐ[volume] fun x => f x * ↑(fermiKernel 1 (x - y))
  exact (toFun_mulOp hb _).trans (.mul .rfl (toFun_fermiVec ..))

theorem symbolDensity_field (hb : MemLp f ⊤) :
    symbolDensity (fieldSymbol f) = linearDensity 1 f := by
  ext
  --> x✝ : Space  ⊢ symbolDensity (fieldSymbol f) x✝ = linearDensity 1 f x✝
  simp only [symbolDensity, synth_fieldSymbol, linearDensity, inner_fermiVec_mulOp _ _ _ hb,
    sub_self, mul_assoc]

/-- The f-sum rule. -/
theorem sifted_field :
    sifted (fun _ L => L) (fieldSymbol f) q = (fermiKernel 1 0 * ‖q‖ ^ 2 : ℝ) * unitHat f q := by
  have rule := crescent_moments q 0 1 0
  --> rule : ∫ (k : Space) in crescent q, 0 + 1 * uptake q k + 0 * uptake q k ^ 2 = 4 * π / 3 * (0 * crescentShare ‖q‖ + ‖q‖ ^ 2 * (1 + 0 * crescentSquare ‖q‖))
  simp only [zero_mul, zero_add, add_zero, one_mul] at rule
  --> rule : ∫ (k : Space) in crescent q, uptake q k = 4 * π / 3 * (‖q‖ ^ 2 * 1)
  simp only [sifted, transfer_fieldSymbol, add_sub_cancel_left, integral_mul_const,
    integral_complex_ofReal, rule, fermiKernel_zero zero_le_one]
  --> ⊢ ↑(√((2 * π) ^ 3))⁻¹ * (↑(4 * π / 3 * (‖q‖ ^ 2 * 1)) * (↑(√((2 * π) ^ 3))⁻¹ * unitHat f q)) = ↑(1 ^ 3 / (6 * π ^ 2) * ‖q‖ ^ 2) * unitHat f q
  rw [mul_left_comm, ← mul_assoc 𝔰, unit_factor_sq]
  --> ⊢ ↑(4 * π / 3 * (‖q‖ ^ 2 * 1)) * (↑((2 * π) ^ 3)⁻¹ * unitHat f q) = …
  push_cast; /-> ⊢ 4 * ↑π / 3 * (↑‖q‖ ^ 2 * 1) * (((2 * ↑π) ^ 3)⁻¹ * unitHat f q) = 1 ^ 3 / (6 * ↑π ^ 2) * ↑‖q‖ ^ 2 * unitHat f q -/ field

/-! ### A kick -/

@[fun_prop]
theorem continuous_seaGreen : Continuous ↿(seaGreen u) := by unfold seaGreen; /-> ⊢ Continuous ↿fun x y => inner ℂ (fermiVec 1 x) ((seaInverse 1 u) (fermiVec 1 y)) -/ fun_prop

theorem norm_seaGreen_le : ‖seaGreen u x y‖ ≤ ‖seaInverse 1 u‖ * fermiKernel 1 0 := by
  grw [seaGreen, norm_inner_le_norm, ContinuousLinearMap.le_opNorm, norm_fermiVec_one,
    norm_fermiVec_one, mul_left_comm, mul_self_sqrt fermiKernel_one_pos.le]

theorem dress_planeWave :
    dress u (𝔰 * cis ⟪·, k⟫) x =
      𝔰 * cis ⟪x, k⟫ - transfer (fun z x => (u z - 1) * seaGreen u z x) (-k) x := by
  rw [transfer, unitHat_eq, neg_neg, dress]

variable (hu : IsWeakKick 1 u)
include hu

theorem seaGreen_comm : seaGreen u x y = seaGreen u y x := by
  simp only [seaGreen, ← pairing_fermiVec]
  --> ⊢ pairing (fermiVec 1 x) ((seaInverse 1 u) (fermiVec 1 y)) = pairing (fermiVec 1 y) ((seaInverse 1 u) (fermiVec 1 x))
  rw [pairing_comm, pairing_seaInverse hu]

theorem toFun_scattered :
    (mulOp (u · - 1) (seaInverse 1 u (fermiVec 1 y))).toFun =ᵐ[volume]
      fun x => (u x - 1) * seaGreen u x y :=
  (toFun_mulOp hu.memLp_sub_one _).trans
    (.mul .rfl (Sea.toFun_hole (kF := .one) (fermiProj_seaInverse hu (fermiProj_fermiVec ..))))

/-- The equation of Lippmann and Schwinger. -/
theorem dress_fermiKernel : dress u (fun z => fermiKernel 1 (z - y)) x = seaGreen u x y := by
  rw [dress, ← pairing_eq_integral (toFun_scattered x hu) (toFun_fermiVec ..), pairing_comm,
    pairing_fermiVec, mulOp_sub_one hu.memLp, inner_sub_right, ← inner_fermiVec_fermiProj,
    ← toeplitz_hole (fermiProj_seaInverse hu (fermiProj_fermiVec ..)), toeplitz_seaInverse hu,
    inner_fermiVec, fermiKernel_sub_comm, sub_sub_cancel, seaGreen_comm x y hu, seaGreen]

/-- **Reciprocity**: we may exchange the incoming and the outgoing wave. -/
theorem dress_comm (hφ : IsBdd φ) (hψ : IsBdd ψ) :
    ∫ x, (u x - 1) * dress u ψ x * φ x = ∫ x, (u x - 1) * dress u φ x * ψ x := by
  have split {φ ψ} (hφ : IsBdd φ) (hψ : IsBdd ψ) : ∫ x, (u x - 1) * dress u ψ x * φ x =
      (∫ x, (u x - 1) * φ x * ψ x) - ∫ p,
        (u p.1 - 1) * φ p.1 * ((u p.2 - 1) * ψ p.2) * seaGreen u p.2 p.1 ∂volume.prod volume := by
    have i := hφ.integrable_mul hu.integrable
    --> i : Integrable (fun x => (u x - 1) * φ x) volume
    have j := (i.mul_prod (hψ.integrable_mul hu.integrable)).mul_bdd (by fun_prop)
      (.of_forall fun p => norm_seaGreen_le (u := u) p.2 p.1)
    --> j : Integrable (fun x => (u x.1 - 1) * φ x.1 * ((u x.2 - 1) * ψ x.2) * seaGreen u x.2 x.1) (volume.prod volume)
    rw [integral_prod _ j, ← integral_sub (hψ.integrable_mul i) j.integral_prod_left]
    --> ⊢ … = ∫ (a : Space), (u a - 1) * φ a * ψ a - ∫ (y : Space), (u (a, y).1 - 1) * φ (a, y).1 * ((u (a, y).2 - 1) * ψ (a, y).2) * seaGreen u (a, y).2 (a, y).1 ∂volume ∂volume
    simp only [mul_assoc (_ * φ _), integral_const_mul, dress, mul_right_comm _ (seaGreen ..)]
    --> ⊢ ∫ (x : Space), (u x - 1) * (ψ x - ∫ (z : Space), (u z - 1) * ψ z * seaGreen u z x) * φ x = ∫ (a : Space), (u a - 1) * φ a * ψ a - (u a - 1) * φ a * ∫ (a_1 : Space), (u a_1 - 1) * ψ a_1 * seaGreen u a_1 a ∂volume ∂volume
    congr! 2; /-> x✝ : Space  ⊢ (u x✝ - 1) * (ψ x✝ - ∫ (z : Space), (u z - 1) * ψ z * seaGreen u z x✝) * φ x✝ = (u x✝ - 1) * φ x✝ * ψ x✝ - (u x✝ - 1) * φ x✝ * ∫ (a : Space), (u a - 1) * ψ a * seaGreen u a x✝ ∂volume -/ ring
  rw [split hφ hψ, split hψ hφ, ← integral_prod_swap]
  --> ⊢ (∫ (x : Space), (u x - 1) * φ x * ψ x) - ∫ (z : Space × Space), (u z.swap.1 - 1) * φ z.swap.1 * ((u z.swap.2 - 1) * ψ z.swap.2) * seaGreen u z.swap.2 z.swap.1 ∂volume.prod volume = (∫ (x : Space), (u x - 1) * ψ x * φ x) - ∫ (p : Space × Space), (u p.1 - 1) * ψ p.1 * ((u p.2 - 1) * φ p.2) * seaGreen u p.2 p.1 ∂volume.prod volume
  congr 2 with p
  --> p : Space  ⊢ (u p - 1) * φ p * ψ p = (u p - 1) * ψ p * φ p
  exacts [mul_right_comm .., congrArg₂ _ (mul_comm ..) (seaGreen_comm _ _ hu)]

theorem transfer_kick_comm :
    transfer (kickSymbol u (u · - 1)) (-k) (-p) = transfer (kickSymbol u (u · - 1)) p k := by
  simp only [transfer, unitHat_eq, neg_neg, kickSymbol]
  --> ⊢ ∫ (x : Space), (u x - 1) * dress u (fun x => ↑(√((2 * π) ^ 3))⁻¹ * cis ⟪x, -p⟫) x * (↑(√((2 * π) ^ 3))⁻¹ * cis ⟪x, k⟫) = ∫ (x : Space), (u x - 1) * dress u (fun x => ↑(√((2 * π) ^ 3))⁻¹ * cis ⟪x, k⟫) x * (↑(√((2 * π) ^ 3))⁻¹ * cis ⟪x, -p⟫)
  exact dress_comm hu (isBdd_planeWave _) (isBdd_planeWave _)

variable (hc : Continuous u)
include hc

theorem isSymbol_green : IsSymbol fun z x => (u z - 1) * seaGreen u z x :=
  isSymbol_mul hu.integrable norm_seaGreen_le

theorem isSymbol_kick (hi : Integrable f) (hf : Continuous f := by fun_prop) :
    IsSymbol (kickSymbol u f) := by
  have := (isSymbol_green hu hc).continuous_transfer
  --> this : Continuous ↿(transfer fun z x => (u z - 1) * seaGreen u z x)
  obtain ⟨C, hC⟩ := (isSymbol_green hu hc).bounded
  --> C : ℝ;  hC : ∀ (p k : Space), ‖transfer (fun z x => (u z - 1) * seaGreen u z x) p k‖ ≤ C
  unfold kickSymbol
  --> ⊢ IsSymbol fun x k => f x * dress u (fun x => ↑(√((2 * π) ^ 3))⁻¹ * cis ⟪x, k⟫) x
  simp only [dress_planeWave]
  --> ⊢ IsSymbol fun x k => f x * (↑(√((2 * π) ^ 3))⁻¹ * cis ⟪x, k⟫ - transfer (fun z x => (u z - 1) * seaGreen u z x) (-k) x)
  exact isSymbol_mul (C := ‖𝔰‖ + C) hi fun x k => norm_sub_le_of_le (by simp) (hC ..)

theorem synth_kickSymbol : synth 1 (kickSymbol u f x) (-y) = f x * seaGreen u x y := by
  have := (isSymbol_green hu hc).continuous_transfer
  --> this : Continuous ↿(transfer fun z x => (u z - 1) * seaGreen u z x)
  refine (synth_const_mul ..).trans (congrArg _ ?_)
  --> ⊢ synth 1 (fun x_1 => dress u (fun x => ↑(√((2 * π) ^ 3))⁻¹ * cis ⟪x, x_1⟫) x) (-y) = seaGreen u x y
  simp only [dress_planeWave]
  --> ⊢ synth 1 (fun x_1 => ↑(√((2 * π) ^ 3))⁻¹ * cis ⟪x, x_1⟫ - transfer (fun z x => (u z - 1) * seaGreen u z x) (-x_1) x) (-y) = seaGreen u x y
  rw [synth_sub, synth_planeWave, synth_neg, ← dress_fermiKernel x y hu, dress,
    integral_mul_fermiKernel _ ((isSymbol_green hu hc).integrable x)]
  --> ⊢ ↑(fermiKernel 1 (x + -y)) - synth 1 (fun x_1 => transfer … (- -x_1) x) y = ↑(fermiKernel 1 (x - y)) - synth 1 (unitHat fun x_1 => (u x_1 - 1) * seaGreen u x_1 x) y
  simp only [neg_neg, transfer, sub_eq_add_neg x]

/-- The symbol of the amplitude of a kick. -/
theorem scatters_kick : Scatters (amplitude 1 u) (kickSymbol u (u · - 1)) := by
  refine ⟨isSymbol_kick hu hc hu.integrable, (hu.isHS 1).mul_right _, fun y =>
    ⟨_, by simpa only [synth_kickSymbol _ _ hu hc] using toFun_scattered y hu, ?_⟩⟩
  --> y : Space
  --> ⊢ (amplitude 1 u) (fermiVec 1 y) = (1 - fermiProj 1) ((mulOp fun x => u x - 1) ((seaInverse 1 u) (fermiVec 1 y)))
  simp [amplitude_apply, excitation_apply, mulOp_sub_one hu.memLp,
    fermiProj_seaInverse hu (fermiProj_fermiVec ..)]

/-- The diagonal of a kick's amplitude is its transition density. -/
theorem symbolDensity_kick : symbolDensity (kickSymbol u (u · - 1)) = transitionDensity 1 u := by
  ext x
  --> x : Space  ⊢ symbolDensity (kickSymbol u fun x => u x - 1) x = transitionDensity 1 u x
  have e := dress_fermiKernel x x hu
  --> e : dress u (fun z => ↑(fermiKernel 1 (z - x))) x = seaGreen u x x
  simp only [symbolDensity, synth_kickSymbol _ _ hu hc, transitionDensity, ← seaGreen.eq_1, dress,
    sub_self] at e ⊢
  --> e : ↑(fermiKernel 1 0) - ∫ (z : Space), (u z - 1) * seaGreen u z x * ↑(fermiKernel 1 (z - x)) = seaGreen u x x
  --> ⊢ (u x - 1) * seaGreen u x x - ∫ (z : Space), (u z - 1) * seaGreen u z x * ↑(fermiKernel 1 (z - x)) = u x * seaGreen u x x - ↑(fermiKernel 1 0)
  linear_combination e

/-- The equation of Lippmann and Schwinger, in momentum space. -/
theorem transfer_kick (hi : Integrable f) (hf : Continuous f := by fun_prop) :
    transfer (kickSymbol u f) p k =
      𝔰 * (unitHat f (p - k) -
        ∫ r in ball 0 1, unitHat f (p - r) * transfer (kickSymbol u (u · - 1)) r k) := by
  have h := isSymbol_kick hu hc hu.integrable
  --> h : IsSymbol (kickSymbol u fun x => u x - 1)
  have := h.continuous_transfer
  --> this : Continuous ↿(transfer (kickSymbol u fun x => u x - 1))
  obtain ⟨C, hC⟩ := h.bounded
  --> C : ℝ;  hC : ∀ (p k : Space), ‖transfer (kickSymbol u fun x => u x - 1) p k‖ ≤ C
  obtain ⟨i, e⟩ := (isSymbol_mul hi fun _ r => hC r k).unitHat_synth (·)
  --> i : Integrable (fun x => synth 1 (fun k_1 => f x * transfer (kickSymbol u fun x => u x - 1) k_1 k) x) volume
  --> e : ∀ (p : Space), unitHat (fun x => synth 1 (fun k_1 => f x * transfer (kickSymbol u fun x => u x - 1) k_1 k) x) p = ↑(√((2 * π) ^ 3))⁻¹ * ∫ (k_1 : Space) in ball 0 1, unitHat (fun x => f x * transfer (kickSymbol u fun x => u x - 1) k_1 k * cis ⟪x, k_1⟫) p
  simp only [mul_right_comm _ (transfer ..), unitHat_mul_const, unitHat_mul_cis] at e
  --> e : ∀ (p : Space), … = ↑(√((2 * π) ^ 3))⁻¹ * ∫ (k_1 : Space) in ball 0 1, unitHat f (p - k_1) * …
  rw [mul_sub, ← e, ← transfer_fieldSymbol]
  --> ⊢ transfer (kickSymbol u f) p k = transfer (fieldSymbol f) p k - unitHat (fun x => synth 1 (fun k_1 => f x * transfer (kickSymbol u fun x => u x - 1) k_1 k) x) p
  refine .trans (congrArg (unitHat · p) (funext fun x => ?_))
    (unitHat_sub p ((isBdd_planeWave k).integrable_mul hi) i)
  --> x : Space  ⊢ kickSymbol u f x k = fieldSymbol f x k - …
  simp only [synth_const_mul, transfer, ← integral_mul_fermiKernel _ (h.integrable k)]
  --> ⊢ kickSymbol u f x k = fieldSymbol f x k - f x * ∫ (z : Space), kickSymbol u (fun x => u x - 1) z k * ↑(fermiKernel 1 (z - x))
  simp only [kickSymbol]
  --> ⊢ f x * dress u (fun x => ↑(√((2 * π) ^ 3))⁻¹ * cis ⟪x, k⟫) x = fieldSymbol f x k - f x * ∫ (z : Space), (u z - 1) * dress u (fun x => ↑(√((2 * π) ^ 3))⁻¹ * cis ⟪x, k⟫) z * ↑(fermiKernel 1 (z - x))
  rw [dress_comm hu
    ⟨by fun_prop, _, fun _ => (Complex.norm_real _).trans_le (abs_fermiKernel_le ..)⟩
    (isBdd_planeWave k), dress, mul_sub]
  --> ⊢ f x * (↑(√((2 * π) ^ 3))⁻¹ * cis ⟪x, k⟫) - f x * ∫ (z : Space), (u z - 1) * seaGreen u z x * (↑(√((2 * π) ^ 3))⁻¹ * cis ⟪z, k⟫) = fieldSymbol f x k - f x * ∫ (x_1 : Space), (u x_1 - 1) * dress u (fun x_2 => ↑(fermiKernel 1 (x_2 - x))) x_1 * (↑(√((2 * π) ^ 3))⁻¹ * cis ⟪x_1, k⟫)
  simp only [dress_fermiKernel _ _ hu, fieldSymbol]

/-- **The current of a kick**, if `i f` is its derivative. -/
theorem current_kick (h : Meter.HasSlant i u (f · * .I)) (hi : Integrable f) (hf : Continuous f) :
    unitHat (fun x => f x * seaGreen u x x) q =
      𝔰 * ∫ k in crescent q, (2 * k i + q i) * transfer (kickSymbol u (u · - 1)) (k + q) k := by
  have hs := isSymbol_kick hu hc hi
  --> hs : IsSymbol (kickSymbol u f)
  have := hs.continuous_transfer
  --> this : Continuous ↿(transfer (kickSymbol u f))
  have := (isSymbol_kick hu hc hu.integrable).continuous_transfer
  --> this : Continuous ↿(transfer (kickSymbol u fun x => u x - 1))
  have := continuous_unitHat hu.integrable
  --> this : Continuous (unitHat fun x => u x - 1)
  let H (k r : Space) :=
    (k i + r i) * (unitHat (u · - 1) (k + q - r) * transfer (kickSymbol u (u · - 1)) r k)
  have odd {F G : Space → ℂ} (h : ∀ k, F (-k) = -G k) :
      ∫ k in ball 0 1, F k = -∫ k in ball 0 1, G k := by
    rw [integral_ball_comp (.neg ℝ), ← integral_neg]; /-> ⊢ ∫ (k : Space) in ball 0 1, F ((LinearIsometryEquiv.neg ℝ) k) = ∫ (a : Space) in ball 0 1, -G a -/ exact congrArg _ (funext h)
  -- The pairs that stay within the sea cancel, so both sides become integrals over the whole sea.
  simp only [← synth_kickSymbol _ _ hu hc, hs.diagonal.2]
  --> ⊢ ↑(√((2 * π) ^ 3))⁻¹ * ∫ (k : Space) in ball 0 1, transfer (kickSymbol u f) (k + q) k = …
  rw [integral_crescent_of_odd (by fun_prop) fun k => by
      --> k : Space
      --> ⊢ (2 * ↑((-q - k).ofLp i) + ↑(q.ofLp i)) * transfer (kickSymbol u fun x => u x - 1) (-q - k + q) (-q - k) = -((2 * ↑(k.ofLp i) + ↑(q.ofLp i)) * …)
      rw [← transfer_kick_comm _ _ hu]; simp; ring, ← sub_eq_zero,
    ← mul_sub, ← integral_sub (integrableOn_ball (by fun_prop)) (integrableOn_ball (by fun_prop))]
  --> ⊢ ↑(√((2 * π) ^ 3))⁻¹ * ∫ (a : Space) in ball 0 1, transfer (kickSymbol u f) (a + q) a - (2 * ↑(a.ofLp i) + ↑(q.ofLp i)) * transfer (kickSymbol u fun x => u x - 1) (a + q) a = 0
  refine mul_eq_zero_of_right _ (.trans
    (b := ∫ k in ball 0 1, 𝔰 * ((∫ r in ball 0 1, H k r) - 2 * k i * unitHat (u · - 1) q)) ?_ ?_)
  --> ⊢ … = ∫ (k : Space) in ball 0 1, ↑(√((2 * π) ^ 3))⁻¹ * ((∫ (r : Space) in ball 0 1, H k r) - 2 * ↑(k.ofLp i) * unitHat (fun x => u x - 1) q)
  · congr 1 with k
    --> k : Space
    --> ⊢ transfer (kickSymbol u f) (k + q) k - (2 * ↑(k.ofLp i) + ↑(q.ofLp i)) * transfer (kickSymbol u fun x => u x - 1) (k + q) k = …
    have e (r : Space) : (k i + r i : ℂ) = 2 * k i + q i - (k + q - r) i := by simp; /-> ⊢ ↑(k.ofLp i) + ↑(r.ofLp i) = 2 * ↑(k.ofLp i) + ↑(q.ofLp i) - (↑(k.ofLp i) + ↑(q.ofLp i) - ↑(r.ofLp i)) -/ ring
    rw [transfer_kick _ _ hu hc hi, transfer_kick _ _ hu hc hu.integrable]
    --> ⊢ ↑(√((2 * π) ^ 3))⁻¹ * (unitHat f (k + q - k) - ∫ (r : Space) in ball 0 1, unitHat f (k + q - r) * transfer (kickSymbol u fun x => u x - 1) r k) - (2 * ↑(k.ofLp i) + ↑(q.ofLp i)) * (↑(√((2 * π) ^ 3))⁻¹ * (unitHat (fun x => u x - 1) (k + q - k) - ∫ (r : Space) in ball 0 1, unitHat (fun x => u x - 1) (k + q - r) * transfer (kickSymbol u fun x => u x - 1) r k)) = …
    simp only [unitHat_of_hasSlant _ (fun x t => (h x t).sub_const 1) hu.integrable hi, H, e,
      sub_mul, add_sub_cancel_left, mul_assoc]
    rw [integral_sub (integrableOn_ball (by fun_prop)) (integrableOn_ball (by fun_prop)),
      integral_const_mul]
    ring
  -- Two terms are left. Each changes sign if we reverse all the momenta in the sea, and so
  -- vanishes.
  --> ⊢ ∫ (k : Space) in ball 0 1, ↑(√((2 * π) ^ 3))⁻¹ * ((∫ (r : Space) in ball 0 1, H k r) - 2 * ↑(k.ofLp i) * unitHat (fun x => u x - 1) q) = 0
  rw [integral_const_mul,
    integral_sub (integrable_balls (F := fun p => H p.1 p.2)).integral_prod_left
      (integrableOn_ball (by fun_prop))]
  --> ⊢ ↑(√((2 * π) ^ 3))⁻¹ * ((∫ (a : Space) (y : Space) in ball 0 1, H (a, y).1 (a, y).2) - ∫ (a : Space) in ball 0 1, 2 * ↑(a.ofLp i) * unitHat (fun x => u x - 1) q) = 0
  refine mul_eq_zero_of_right _ (.trans (congrArg₂ _ ?_ ?_) (sub_self 0)) <;>
    rw [← CharZero.eq_neg_self_iff]
  --> ⊢ ∫ (a : Space) (y : Space) in ball 0 1, H (a, y).1 (a, y).2 = -∫ (a : Space) (y : Space) in ball 0 1, H (a, y).1 (a, y).2
  · refine (integral_integral_swap integrable_balls).trans (odd fun k => odd fun r => ?_)
    --> k r : Space  ⊢ H (-r, -k).1 (-r, -k).2 = -H (k, r).1 (k, r).2
    simp only [H, transfer_kick_comm _ _ hu, show -r + q - -k = k + q - r by abel]
    --> ⊢ (↑((-r).ofLp i) + ↑((-k).ofLp i)) * (unitHat (fun x => u x - 1) (k + q - r) * transfer (kickSymbol u fun x => u x - 1) r k) = -((↑(k.ofLp i) + ↑(r.ofLp i)) * (unitHat (fun x => u x - 1) (k + q - r) * transfer (kickSymbol u fun x => u x - 1) r k))
    simp; /-> ⊢ (-↑(r.ofLp i) + -↑(k.ofLp i)) * … = … -/ ring
  --> ⊢ … = -∫ (a : Space) in ball 0 1, 2 * ↑(a.ofLp i) * unitHat (fun x => u x - 1) q
  exact odd (by simp)

/-- **The equation of continuity**, for a kick that imparts the velocity `v`. -/
theorem sifted_kick {v : Fin 3 → Space → ℂ} (h : ∀ i, Meter.HasSlant i u fun x => v i x * u x * .I)
    (hv : ∀ i, Integrable (v i) ∧ Continuous (v i)) :
    sifted (fun _ L => L) (kickSymbol u (u · - 1)) q =
      ∑ i, q i * unitHat (fun x => v i x * (u x * seaGreen u x x)) q := by
  have := (isSymbol_kick hu hc hu.integrable).continuous_transfer
  --> this : Continuous ↿(transfer (kickSymbol u fun x => u x - 1))
  have key (i) := current_kick q hu hc (h i) ((hv i).1.mul_of_top_left hu.memLp) ((hv i).2.mul hc)
  --> key : ∀ (i : Fin 3), unitHat (fun x => v i x * u x * seaGreen u x x) q = ↑(√((2 * π) ^ 3))⁻¹ * ∫ (k : Space) in crescent q, (2 * ↑(k.ofLp i) + ↑(q.ofLp i)) * transfer (kickSymbol u fun x => u x - 1) (k + q) k
  simp only [← mul_assoc (v ..), key, sifted, ← integral_const_mul]
  --> ⊢ ∫ (a : Space) in crescent q, ↑(√((2 * π) ^ 3))⁻¹ * (↑(uptake q a) * transfer (kickSymbol u fun x => u x - 1) (a + q) a) = ∑ x, ∫ (a : Space) in crescent q, ↑(q.ofLp x) * (↑(√((2 * π) ^ 3))⁻¹ * ((2 * ↑(a.ofLp x) + ↑(q.ofLp x)) * transfer (kickSymbol u fun x => u x - 1) (a + q) a))
  rw [← integral_finsetSum _ fun _ _ => integrableOn_crescent]
  --> ⊢ … = ∫ (a : Space) in crescent q, ∑ i, ↑(q.ofLp i) * (↑(√((2 * π) ^ 3))⁻¹ * ((2 * ↑(a.ofLp i) + ↑(q.ofLp i)) * …))
  congr 1 with k
  --> k : Space
  --> ⊢ ↑(√((2 * π) ^ 3))⁻¹ * (↑(uptake q k) * transfer (kickSymbol u fun x => u x - 1) (k + q) k) = ∑ i, ↑(q.ofLp i) * (↑(√((2 * π) ^ 3))⁻¹ * ((2 * ↑(k.ofLp i) + ↑(q.ofLp i)) * transfer (kickSymbol u fun x => u x - 1) (k + q) k))
  simp only [uptake, ← real_inner_self_eq_norm_sq, PiLp.inner_apply, Fin.sum_univ_three,
    RCLike.inner_apply, conj_trivial]
  push_cast; ring

end Jellium.TwoSided.Wake

end

end Jellium.Upper.TwoSided.Wake.Flow

section Jellium.Upper.TwoSided.Wake.Currents

/-!
# The tables of the density and the current of a shell

The current is proportional to the density of the kicked sea, and to the velocity that the kick
imparts. The results are `WakeChecks.tabled_current`, and `WakeChecks.radial_current` for its
divergence.
-/

open MeasureTheory Real Finset Numerics Jellium.Kick Jellium.Math Jellium.TwoSided.Sea
  Jellium.Dipoles
open Jellium.Growth (incline)
open scoped Shortcuts

noncomputable section

namespace Jellium.TwoSided.Wake

/-- The velocity that the kick of shell `a` gives to an electron of sea `s`. -/
def velocity (a s : ℕ) (i : Fin 3) (x : Space) : ℂ :=
  incline s (.single i 1) (x - (upright (up_dipole_length a)).1) -
    incline s (.single i 1) (x - (upright (up_dipole_length a)).2)

/-- Twice the transition current of the kick. It is the velocity times the whole density, which
includes that of the free sea. -/
def shellCurrent (a s : ℕ) (i : Fin 3) (x : Space) : ℂ :=
  velocity a s i x * (kickOf seriesFun a s x * seaGreen (kickOf seriesFun a s) x x)

/-- The assertions up to those of `Sifting.py`. -/
structure WakeChecks : Prop extends PieceChecks where
  filters : FilterChecks
  /-- Only equal seas have wakes. Then each shell has a single dipole. -/
  wakes : up_wake_shells ≤ (if up_seas = 1 then up_shells else 0) ∧
    ∀ a < up_wake_shells, ∀ s < 2,
      (∀ k < 3, up_current a s k / 2 < up_profiles) ∧ ∀ c < 2, up_wake a s c / 2 < up_profiles

variable {a s p l m : ℕ} {ω : Space}

theorem jet_axis (i : Fin 3) (x : Space) :
    Kinetic.jet s (.axis i) (Math.ofSpace x) = incline s (.single i 1) x := by
  simp [Kinetic.jet_ofSpace, incline, EuclideanSpace.inner_single_right, mul_comm]

/-- The velocity is the gradient of the phase of the kick. -/
theorem hasSlant_kickOf (i : Fin 3) :
    Meter.HasSlant i (kickOf seriesFun a s)
      fun x => velocity a s i x * kickOf seriesFun a s x * .I := fun x t => by
  --> ⊢ HasDerivAt (fun t => kickOf seriesFun a s (x + t • EuclideanSpace.single i 1)) ((fun x => velocity a s i x * kickOf seriesFun a s x * Complex.I) (x + t • EuclideanSpace.single i 1)) t
  have line (y) := Growth.hasDerivAt_series s
    ((((hasDerivAt_id' t).smul_const (.single i 1 : Space)).const_add x).sub_const y)
  --> line : ∀ (y : Space), HasDerivAt (fun θ => (series s).eval (x + θ • EuclideanSpace.single i 1 - y)) (incline s (1 • EuclideanSpace.single i 1) (x + t • EuclideanSpace.single i 1 - y)) t
  refine (((line _).sub (line _)).ofReal_comp.mul_const Complex.I).cexp.congr_deriv ?_
  rw [one_smul, Complex.ofReal_sub, ← mul_assoc, mul_comm (Complex.exp _)]
  rfl

/-- No electron receives more momentum than this from one end of a dipole. -/
theorem abs_incline_le (H : StripChecks) (hs : s < 2) (hω : ‖ω‖ = 1) (z : Space) :
    |incline s ω z| ≤ up_steepest s := by
  have C := H.hasCells s (by omega)
  --> C : Growth.HasCells s
  have along := hω ▸ abs_real_inner_le_norm z ω
  --> along : |inner ℝ z ω| ≤ ‖z‖ * 1
  obtain ⟨i, hi, hz⟩ | far := Growth.exists_column (norm_nonneg z) s
  --> i : ℕ;  hi : i < up_cell_columns s;  hz : ‖z‖ ∈ Growth.column s i
  · refine le_max_of_le_left ((C.incline_le (H.clouds.1 s hs) hi hz zero_le_one along).trans ?_)
    --> ⊢ up_steepness s i * 1 ≤ up_swing_slope s 40
    simpa [up_swing_slope] using Growth.le_up_peak (up_steepness s) (mem_range.2 hi)
  --> far : up_cell_edge s (up_cell_columns s) ≤ ‖z‖
  have := C.rate_pos
  --> this : 0 < up_outer_rate s
  have outer := C.in_outer (r := z) 1 (H.clouds.1 s hs) (Growth.hasRoot_norm z) far le_rfl
    (by simpa using C.step.le) (by simp)
  --> outer : ‖(Growth.derived 1 s).ofSq (↑‖z‖ ^ 2)‖ ≤ up_outer_size 1 s * gaussian (up_outer_rate s) z
  refine le_max_of_le_right ((norm_mul_le_of_le ((Complex.abs_re_le_norm _).trans outer)
    (norm_mul_le_of_le norm_two.le along)).trans ?_)
  --> ⊢ up_outer_size 1 s * gaussian (up_outer_rate s) z * (2 * (‖z‖ * 1)) ≤ up_outer_size 1 s * (1 + 1 / up_outer_rate s)
  rw [mul_assoc, gaussian, neg_mul, exp_neg]
  --> ⊢ up_outer_size 1 s * ((rexp (up_outer_rate s * ‖z‖ ^ 2))⁻¹ * (2 * (‖z‖ * 1))) ≤ …
  refine mul_le_mul_of_nonneg_left ?_ (C.size_nonneg 1)
  --> ⊢ (rexp (up_outer_rate s * ‖z‖ ^ 2))⁻¹ * (2 * (‖z‖ * 1)) ≤ 1 + 1 / up_outer_rate s
  grw [← add_one_le_exp]
  --> ⊢ (up_outer_rate s * ‖z‖ ^ 2 + 1)⁻¹ * (2 * (‖z‖ * 1)) ≤ 1 + 1 / up_outer_rate s
  field_simp
  --> ⊢ up_outer_rate s * ‖z‖ * 2 ≤ (up_outer_rate s * ‖z‖ ^ 2 + 1) * (up_outer_rate s + 1)
  nlinarith [sq_nonneg (up_outer_rate s * ‖z‖ - 1), sq_nonneg ‖z‖]

/-- The velocity is regular enough to multiply the transition density, and to have a transform. -/
theorem velocity_spec (H : StripChecks) (hs : s < 2) (a : ℕ) (i : Fin 3) :
    (Integrable (velocity a s i) ∧ Continuous (velocity a s i)) ∧
    ∀ x, ‖velocity a s i x‖ ≤ 2 * up_steepest s := by
  have w := (H.hasCells s (by omega)).width
  --> w : 0 < up_series_width s
  have h : IsSchwartz (incline s (.single i 1) ·) := by
    simpa only [Kinetic.act_series _ w, jet_axis] using
      (Kinetic.Op.axis i).isSchwartz ((series s).isSchwartz w)
  have c (y) := h.continuous.comp (continuous_sub_right y)
  --> c : ∀ (y : Space), Continuous ((fun x => ↑(incline s (EuclideanSpace.single i 1) x)) ∘ fun x => x - y)
  have le (z) := (Complex.norm_real _).trans_le (abs_incline_le (ω := .single i 1) H hs (by simp) z)
  --> le : ∀ (z : Space), ‖↑(incline s (EuclideanSpace.single i 1) z)‖ ≤ up_steepest s
  exact ⟨⟨(h.integrable.comp_sub_right _).sub (h.integrable.comp_sub_right _), (c _).sub (c _)⟩,
    fun x => (norm_sub_le_of_le (le _) (le _)).trans_eq (two_mul _).symm⟩

theorem up_profile_eq_zero (h : ¬(up_profile_order p ≤ l ∧ l < up_profile_size p)) (j : ℕ) :
    up_profile p l j = 0 := by
  rw [up_profile, up_profile_word, ite_eq_right h]; /-> ⊢ up_profile_scale p * up_fix_value 1 2251799813685248 = 0 -/ simp [up_fix_value]

namespace WakeChecks

variable (H : WakeChecks)
include H

theorem wakes_le : up_wake_shells ≤ up_shells := by have h := H.wakes.1; /-> h : up_wake_shells ≤ if up_seas = 1 then up_shells else 0 -/ by_spins h

theorem lt_wakes_iff : a < up_wake_shells ↔ a / up_spins < up_wake_shells := by
  have h := H.wakes.1; by_spins h

theorem lt_dipoles (ha : a < up_wake_shells) : a < up_dipoles :=
  lt_up_dipoles.2 ((H.lt_wakes_iff.1 ha).trans_le H.wakes_le)

theorem sea_eq (ha : a < up_wake_shells) (s : ℕ) : seasOf a s = .one :=
  seasOf_eq_one (by have h := H.wakes.1; by_spins h ha) a s

/-- All the wide tables are given the same length. -/
theorem wave_eq (hp : p < up_profiles) (hk : up_profile_kind p = 1) (e : up_profile_order p = m)
    (t j : ℕ) :
    wave m t (up_profile_size p) (up_profile p) j ω =
      ∑ l ∈ range (up_most 4 + 1), up_profile p l j * realY l m t ω :=
  have := H.sea.size_le hp (by omega)
  sum_subset (by grind) fun l _ h => by rw [up_profile_eq_zero (by grind), zero_mul]

variable (ha : a < up_wake_shells) (hs : s < 2)
include ha hs

theorem isListed (i : Fin 3) :
    IsListed 1 (up_current a s i) ∧
    up_profile_order (up_current a s i / 2) = 1 - i / 2 ∧ up_current a s i % 2 = i % 2 :=
  H.sea.isListed_current (H.lt_dipoles ha) hs i ((H.wakes.2 a ha s hs).1 i i.2)

/-- The current inherits the error of the density, times the largest velocity. -/
theorem tabled_current (i : Fin 3) :
    letI p := up_current a s i / 2
    Tabled 3 (up_spectrum_degree 1) (unitHat (shellCurrent a s i)) (listedWave p (i.1 % 2))
      (up_spectrum_growth p)
      (up_profile_error p + (2 * up_steepest s * up_transition_error a s + up_profile_fade p)) := by
  obtain ⟨P, -, twist⟩ := H.isListed ha hs i
  --> P : IsListed 1 (up_current a s ↑i);  twist : up_current a s ↑i % 2 = ↑i % 2
  obtain ⟨⟨hi, hc⟩, le⟩ := velocity_spec H.strips hs a i
  --> le : ∀ (x : Space), ‖velocity a s i x‖ ≤ 2 * up_steepest s;  hi : Integrable (velocity a s i) volume
  --> hc : Continuous (velocity a s i)
  have lt := H.lt_dipoles ha
  --> lt : a < up_dipoles
  have t := H.sea_eq ha s ▸ (H.transition lt hs).2
  --> t : NormLe volume (fun x => transitionDensity (↑Fermi.one) (kickOf seriesFun a s) x - member (up_transition a s) x) (up_transition_error a s)
  have near : NormLe volume (fun x => shellCurrent a s i x - member (up_current a s i) x) _ :=
    (t.of_le (hi.1.mul t.1.aestronglyMeasurable) ((norm_nonneg _).trans (le 0))
      fun x => norm_mul_le_of_le (le x) le_rfl).congr fun x => by
        --> x : Space
        --> ⊢ (velocity a s i * fun x => transitionDensity (↑Fermi.one) (kickOf seriesFun a s) x - member (up_transition a s) x) x = shellCurrent a s i x - member (up_current a s ↑i) x
        simp only [H.sea.current lt hs, jet_axis, shellCurrent, velocity, transitionDensity,
          seaGreen, H.sea_eq ha, Pi.mul_apply]
        ring
  --> near : NormLe volume (fun x => shellCurrent a s i x - member (up_current a s ↑i) x) (2 * up_steepest s * up_transition_error a s)
  have bounded := (H.isLocal lt hs).weak.memLp.fun_mul (r := ⊤) (memLp_top_of_bound (by fun_prop) _
    (.of_forall fun x => norm_seaGreen_le (u := kickOf seriesFun a s) x x))
  --> bounded : MemLp (fun i => kickOf seriesFun a s i * seaGreen (kickOf seriesFun a s) i i) ⊤ volume
  exact twist ▸ P.isSpectrum.tabled
    (hasTransform_unitHat _ (hi.mul_of_top_left bounded)
      ((near.1.add P.memLp).ae_eq (.of_forall fun _ => sub_add_cancel ..)))
    ((near.add (H.normLe_sub_piece P)).congr fun _ => sub_add_sub_cancel ..)

/-- The table of the divergence. -/
theorem radial_current (hω : ‖ω‖ = 1) (j : ℕ) :
    ∑ i, ω i * listedWave (up_current a s i / 2) (i.1 % 2) j ω =
      ∑ l ∈ range (up_most 4 + 1), up_sieved a s 1 l j * realY l 0 0 ω := by
  obtain ⟨X, ox, -⟩ := H.isListed ha hs 0
  --> X : IsListed 1 (up_current a s ↑0);  ox : up_profile_order (up_current a s ↑0 / 2) = 1 - ↑0 / 2
  obtain ⟨Z, oz, -⟩ := H.isListed ha hs 2
  --> Z : IsListed 1 (up_current a s ↑2);  oz : up_profile_order (up_current a s ↑2 / 2) = 1 - ↑2 / 2
  simp only [Fin.val_zero, Fin.val_two, Nat.reduceDiv, Nat.reduceSub] at X Z ox oz
  --> X : IsListed 1 (up_current a s 0);  ox : up_profile_order (up_current a s 0 / 2) = 1
  --> Z : IsListed 1 (up_current a s 2);  oz : up_profile_order (up_current a s 2 / 2) = 0
  have same : up_current a s 1 / 2 = up_current a s 0 / 2 := by
    simp only [up_current, up_member, Nat.reduceDiv]; /-> ⊢ (2 * up_find 1 (((1 - 0) * 256 + 18) * 256 + (1 - 0)) (2 * a + s) 1 + 1 % 2) / 2 = (2 * up_find 1 (((1 - 0) * 256 + 18) * 256 + (1 - 0)) (2 * a + s) 1 + 0 % 2) / 2 -/ omega
  have high (e l) (h : up_most 4 ≤ l) : up_outflow a s e l j = 0 := by
    have zero {m} (P : IsListed 1 m) := up_profile_eq_zero fun c =>
      c.2.not_ge ((H.sea.size_le P.listed (P.kind_eq.trans_ne one_ne_zero)).1.trans h)
    --> zero : ∀ {m : ℕ}, IsListed 1 m → ∀ (j : ℕ), up_profile (m / 2) l j = 0
    simp only [up_outflow, zero X, zero Z, mul_zero, add_zero, zero_div]
  let Y (n : ℕ) := realY n 0 0 ω / √(2 * n + 1)
  -- Each degree contributes to its two neighbours, so the difference of the two sums telescopes.
  let T (l : ℕ) :=
    up_outflow a s 0 l j * Y (l - 1) - (if l = 0 then 0 else up_outflow a s 1 (l - 1) j) * Y l
  rw [Fin.sum_univ_three]
  --> ⊢ ω.ofLp 0 * listedWave (up_current a s ↑0 / 2) (↑0 % 2) j ω + ω.ofLp 1 * listedWave (up_current a s ↑1 / 2) (↑1 % 2) j ω + ω.ofLp 2 * listedWave (up_current a s ↑2 / 2) (↑2 % 2) j ω = …
  simp only [listedWave, Fin.val_zero, Fin.val_one, Fin.val_two, same, ox, oz,
    H.wave_eq X.listed X.kind_eq ox, H.wave_eq Z.listed Z.kind_eq oz, mul_sum, ← sum_add_distrib]
  --> ⊢ ∑ x ∈ range (up_most 4 + 1), (ω.ofLp 0 * (up_profile (up_current a s 0 / 2) x j * realY x 1 (0 % 2) ω) + ω.ofLp 1 * (up_profile (up_current a s 0 / 2) x j * realY x 1 (1 % 2) ω) + ω.ofLp 2 * (up_profile (up_current a s 2 / 2) x j * realY x 0 (2 % 2) ω)) = …
  rw [← sub_eq_zero, ← sum_sub_distrib]
  --> ⊢ ∑ x ∈ range (up_most 4 + 1), (… + … - up_sieved a s 1 x j * realY x 0 0 ω) = 0
  refine (sum_congr rfl fun l _ => ?_).trans
    ((sum_range_sub' T _).trans (by simp [T, high, up_outflow.eq_1 a s 0 0]))
  --> l : ℕ;  x✝ : l ∈ range (up_most 4 + 1)
  --> ⊢ ω.ofLp 0 * (up_profile (up_current a s 0 / 2) l j * realY l 1 (0 % 2) ω) + ω.ofLp 1 * (up_profile (up_current a s 0 / 2) l j * realY l 1 (1 % 2) ω) + ω.ofLp 2 * (up_profile (up_current a s 2 / 2) l j * realY l 0 (2 % 2) ω) - up_sieved a s 1 l j * realY l 0 0 ω = T l - T (l + 1)
  have key := radial_realY hω l (x := up_profile (up_current a s 0 / 2) l j)
    (z := up_profile (up_current a s 2 / 2) l j) fun _ => up_profile_eq_zero (by omega) j
  simp only [T, Y, up_sieved, Nat.reduceEqDiff, ite_false, Nat.add_sub_cancel,
    up_outflow.eq_1 a s _ l]
  push_cast at key ⊢
  linear_combination key

end WakeChecks

end Jellium.TwoSided.Wake

end

end Jellium.Upper.TwoSided.Wake.Currents

section Jellium.Upper.TwoSided.Wake.Wakes

/-!
# The wakes of the certificate

The tables show that the given wakes are near the true ones. So their overlaps are near those of the
nonlocal parts of the amplitudes.

This file reads `Sifting.py`. Its results are `WakeChecks.factors`, for the coherent term, and
`WakeChecks.norm_hsInner_sub_le`, for the grid.
-/

open MeasureTheory Real Finset Metric Numerics Jellium.Kick Jellium.Math Jellium.TwoSided.Sea
  Jellium.Dipoles
open Jellium.Dipoles
open scoped Shortcuts ComplexConjugate

namespace Jellium.TwoSided.Wake

/-- The symbol of the nonlocal part of the amplitude of shell `a` in sea `s`. -/
noncomputable def restSymbol (a s : ℕ) (x k : Space) : ℂ :=
  kickSymbol (kickOf seriesFun a s) (kickOf seriesFun a s · - 1) x k -
    fieldSymbol (member (up_field a s)) x k * 1

namespace WakeChecks

variable (H : WakeChecks) {a b c s t : ℕ} (ha : a < up_wake_shells) (hs : s < 2)
include H ha hs

local notation "𝕦" => kickOf seriesFun a s
local notation "𝕫" => member (up_field a s)

/-- What we know of a wake from its data alone. -/
theorem given (hc : c < 2) :
    letI m := up_wake a s c
    up_profile_kind (m / 2) = 1 ∧ up_profile_order (m / 2) = 0 ∧ HasTableOf m (member m) ∧
    Continuous (member m) ∧ IsAxisymmetric (member m) := by
  have lt := H.lt_dipoles ha
  --> lt : a < up_dipoles
  have listed := (H.wakes.2 a ha s hs).2 c hc
  --> listed : up_wake a s c / 2 < up_profiles
  have e := (H.sea.shell (k := 1) lt hs).member_digits (v := c) (code := 19) (by simp)
    (Nat.zero_lt_succ _) two_pos
  --> e : up_profile_kind (up_member (2 * a + s) 1 c 19 0 0 / 2) = 1 ∧ up_profile_order (up_member (2 * a + s) 1 c 19 0 0 / 2) = 0 ∧ up_member (2 * a + s) 1 c 19 0 0 % 2 = 0 ∧ up_problem_of 1 (up_member (2 * a + s) 1 c 19 0 0 / 2) = 2 * a + s ∧ up_profile_vector (up_member (2 * a + s) 1 c 19 0 0 / 2) = c ∧ up_profile_code (up_member (2 * a + s) 1 c 19 0 0 / 2) = 19
  rw [← up_wake] at e
  --> e : up_profile_kind (up_wake a s c / 2) = 1 ∧ up_profile_order (up_wake a s c / 2) = 0 ∧ up_wake a s c % 2 = 0 ∧ up_problem_of 1 (up_wake a s c / 2) = 2 * a + s ∧ up_profile_vector (up_wake a s c / 2) = c ∧ up_profile_code (up_wake a s c / 2) = 19
  refine ⟨e.1, e.2.1, ?_,
    (H.sea.wake lt hs listed).1 ▸ ⟨continuous_synth (by fun_prop), .synth fun x y e e₂ => ?_⟩⟩
  --> ⊢ HasTableOf (up_wake a s c) (member (up_wake a s c))
  · simpa [member, tabulatedFun, Sea.window, listedWave, up_profile_terms, up_terms, e] using
      H.sea.isSpectrum listed (Nat.succ_pos _)
  --> x y : Space;  e : ‖x‖ = ‖y‖;  e₂ : x.ofLp 2 = y.ofLp 2
  --> ⊢ ↑(layerHat 2 0 0 (up_profile_size (up_wake a s c / 2)) (partialWave (up_wake a s c / 2)) x) = ↑(layerHat 2 0 0 (up_profile_size (up_wake a s c / 2)) (partialWave (up_wake a s c / 2)) y)
  simp [layerHat, realY, solidY, norm_smul, e, e₂]

/-- The symbols of the kick's amplitude, of its local part, and of their difference. -/
theorem scatters :
    Continuous 𝕦 ∧ Scatters (amplitude 1 𝕦) (kickSymbol 𝕦 (𝕦 · - 1)) ∧
    Scatters (excitation 1 𝕫) (fieldSymbol 𝕫) ∧
    Scatters (amplitude 1 𝕦 - excitation 1 𝕫) (restSymbol a s) := by
  have lt := H.lt_dipoles ha
  --> lt : a < up_dipoles
  have L := H.sea_eq ha s ▸ H.isLocal lt hs
  --> L : IsLocal Fermi.one 𝕦 𝕫 (member (up_density a s)) (up_amplitude a s) (up_square a s) (up_nonlocal a s) (up_field_size a s) (up_density_error a s)
  have c : Continuous 𝕦 := by unfold kickOf dipoleKick seriesFun; /-> ⊢ Continuous fun z => cis ((series s).eval (z - (upright (up_dipole_length a)).1) - (series s).eval (z - (upright (up_dipole_length a)).2)) -/ fun_prop
  have kick := scatters_kick L.weak c
  --> kick : Scatters (amplitude 1 𝕦) (kickSymbol 𝕦 fun x => 𝕦 x - 1)
  have field := scatters_field L.bounded L.integrable (H.sea.plain lt hs).1.continuous
  --> field : Scatters (excitation 1 𝕫) (fieldSymbol 𝕫)
  exact ⟨c, kick, field, one_smul ℂ (excitation 1 𝕫) ▸ kick.sub field 1⟩

/-- The transform of a true wake is near any function that has the table of the given one. -/
theorem near (hc : c < 2) {φ : Space → ℂ} :
    letI p := up_wake a s c / 2
    Tabled 3 (up_spectrum_degree 1) φ (wave 0 0 (up_profile_size p) (up_profile p))
      (up_spectrum_growth p) (up_profile_error p) →
    NormLe (volume.restrict (ball 0 (up_extent 3)))
      (fun k => sifted (sieve c) (restSymbol a s) k - φ k)
      (up_wake_error a s c - (up_beyond p + up_ulp)) := fun own => by
  --> ⊢ NormLe (volume.restrict (ball 0 (up_extent 3))) (fun k => sifted (sieve c) (restSymbol a s) k - φ k) (up_wake_error a s c - (up_beyond (up_wake a s c / 2) + up_ulp))
  have lt := H.lt_dipoles ha
  --> lt : a < up_dipoles
  have L := H.sea_eq ha s ▸ H.isLocal lt hs
  --> L : IsLocal Fermi.one 𝕦 𝕫 (member (up_density a s)) (up_amplitude a s) (up_square a s) (up_nonlocal a s) (up_field_size a s) (up_density_error a s)
  obtain ⟨cont, kick, field, -⟩ := H.scatters ha hs
  --> cont : Continuous 𝕦;  kick : Scatters (amplitude 1 𝕦) (kickSymbol 𝕦 fun x => 𝕦 x - 1)
  --> field : Scatters (excitation 1 𝕫) (fieldSymbol 𝕫)
  obtain ⟨Z, D⟩ := H.sea.plain lt hs
  --> Z : IsPlain 1 (up_field a s);  D : IsPlain 1 (up_density a s)
  obtain ⟨T, close⟩ := H.sea_eq ha s ▸ H.transition lt hs
  --> T : IsPlain 1 (up_transition a s)
  --> close : NormLe volume (fun x => transitionDensity ↑Fermi.one 𝕦 x - member (up_transition a s) x) (up_transition_error a s)
  have hD := (memLp_indicator_ball (up_extent 2) D.continuous).elim
    (hasTransform_unitHat (up_extent 3))
  --> hD : HasTransform (up_extent 3) ((ball 0 (up_extent 2)).indicator (member (up_density a s))) (unitHat ((ball 0 (up_extent 2)).indicator (member (up_density a s)))) 0
  have hT := kick.hasTransform H.filters.band.1
  --> hT : MemLp (symbolDensity (kickSymbol 𝕦 fun x => 𝕦 x - 1)) 2 volume → HasTransform up_wake_band (symbolDensity (kickSymbol 𝕦 fun x => 𝕦 x - 1)) (sifted (fun x x_1 => 1) (kickSymbol 𝕦 fun x => 𝕦 x - 1)) 0
  have hZ := field.hasTransform H.filters.band.1
  --> hZ : MemLp (symbolDensity (fieldSymbol 𝕫)) 2 volume → HasTransform up_wake_band (symbolDensity (fieldSymbol 𝕫)) (sifted (fun x x_1 => 1) (fieldSymbol 𝕫)) 0
  rw [symbolDensity_kick L.weak cont] at hT
  --> hT : MemLp (transitionDensity 1 𝕦) 2 volume → HasTransform up_wake_band (transitionDensity 1 𝕦) … 0
  rw [symbolDensity_field L.bounded] at hZ
  --> hZ : MemLp (linearDensity 1 𝕫) 2 volume → HasTransform up_wake_band (linearDensity 1 𝕫) … 0
  specialize hT (by simpa using L.memLp_diag 0)
  --> hT : HasTransform up_wake_band (transitionDensity 1 𝕦) (sifted (fun x x_1 => 1) (kickSymbol 𝕦 fun x => 𝕦 x - 1)) 0
  specialize hZ ((hT.1.sub (L.memLp_diag 1)).ae_eq (.of_forall (by simp)))
  --> hZ : HasTransform up_wake_band (linearDensity 1 𝕫) (sifted (fun x x_1 => 1) (fieldSymbol 𝕫)) 0
  have cut := H.cut lt hs 1 (ε := 2 * up_density_error a s + up_transition_error a s)
    (f := fun x => 2 * member (up_density a s) x - member (up_transition a s) x)
  rw [H.sea_eq ha] at cut
  specialize cut (((L.normLe_diag.const_mul Complex.norm_two.le).sub ⟨close.1, close.2⟩).congr
    fun _ => by push_cast; /-> x✝ : Space  ⊢ 2 * (transitionDensity 1 𝕦 x✝ - 2⁻¹ * linearDensity 1 𝕫 x✝ - member (up_density a s) x✝) - (transitionDensity 1 𝕦 x✝ - member (up_transition a s) x✝) = transitionDensity 1 𝕦 x✝ - 1 * linearDensity 1 𝕫 x✝ - (2 * member (up_density a s) x✝ - member (up_transition a s) x✝) -/ ring)
  -- Multiply the tables of the densities, the current and the local field by their sieves.
  --> cut : NormLe volume (fun x => (fun x => transitionDensity ↑Fermi.one 𝕦 x - ↑1 * linearDensity ↑Fermi.one 𝕫 x) x - (ball 0 (up_extent 2)).indicator (fun x => 2 * member (up_density a s) x - member (up_transition a s) x) x) (up_cut_error a s 1 (2 * up_density_error a s + up_transition_error a s))
  have density := H.filters.tabled hc
    (D.isSpectrum.tabled hD (NormLe.zero.congr fun _ => (sub_self _).symm)) 0 (fun _ => 2) 2
  have transition := H.filters.tabled hc
    (T.isSpectrum.tabled ((hD.const_mul 2).sub (hT.sub hZ)) ((NormLe.zero.sub ⟨cut.1, cut.2⟩).congr
      fun x => by push_cast [Set.indicator]; split_ifs <;> ring)) 0 (fun _ => -1) 1
  have current (i) := H.filters.tabled hc (H.tabled_current ha hs i) 1 (· i) 1
    (le := fun k => by simpa using PiLp.norm_apply_le k i)
  have linear := H.filters.tabled hc
    (Z.isSpectrum.tabled (hasTransform_unitHat _ L.integrable Z.memLp) (H.normLe_sub_piece Z.1)) 2
    (‖·‖ ^ 2) 1
  have R := H.isHalfRule
  --> R : IsHalfRule 3
  have degree := H.filters.degree_nonneg R
  -- Add them up, and subtract the given wake. We then identify the table, the function and the
  -- error of that sum.
  --> degree : 0 ≤ up_sieve_degree
  have all := (((density.add transition).add (((current 0).add (current 1)).add (current 2))).add
    linear).add (own.mul (w := fun _ => -1) (X := 1) (M' := 1) continuous_const degree (by simp)
      fun _ _ => (HasExpType.const R.eta_pos (by simp)).mono degree le_rfl)
  refine ((all.normLe (tableNorm_axial (L := up_most 4 + 1) (u := up_wake_misfit a s c)
    fun j hj ω hω => ?_)).congr fun k => ?_).mono (le_of_eq ?_)
  --> j : ℕ;  hj : j < up_half_size 3;  ω : Space;  hω : ‖ω‖ = 1  ⊢ (long)
  · have listed := (H.wakes.2 a ha s hs).2 c hc
    --> listed : up_wake a s c / 2 < up_profiles  ⊢ (long)
    obtain ⟨kind, order, -⟩ := H.given ha hs hc
    --> kind : up_profile_kind (up_wake a s c / 2) = 1;  order : up_profile_order (up_wake a s c / 2) = 0
    --> ⊢ (long)
    have plain {m} (P : IsPlain 1 m) := H.wave_eq (ω := ω) P.listed P.kind_eq P.order_eq
    --> plain : ∀ {m : ℕ}, IsPlain 1 m → ∀ (t j : ℕ), wave 0 t (up_profile_size (m / 2)) (up_profile (m / 2)) j ω = ∑ l ∈ range (up_most 4 + 1), up_profile (m / 2) l j * realY l 0 t ω
    --> ⊢ (long)
    have key := H.radial_current ha hs hω j
    --> key : ∑ i, ω.ofLp i * listedWave (up_current a s ↑i / 2) (↑i % 2) j ω = ∑ l ∈ range (up_most 4 + 1), up_sieved a s 1 l j * realY l 0 0 ω
    --> ⊢ (long)
    simp only [plain Z, plain D, plain T, H.wave_eq listed kind order, Fin.sum_univ_three,
      norm_smul_of_nonneg (R.radius_pos hj).le, hω, mul_one, PiLp.smul_apply, smul_eq_mul,
      up_wake_misfit, sum_range (n := 3), Fin.val_zero, Fin.val_one, Fin.val_two, up_sieve_node,
      up_sieved.eq_1 a s 0, up_sieved.eq_1 a s 2, Nat.reduceEqDiff, ↓reduceIte, add_mul, sub_mul,
      mul_assoc, sum_add_distrib, sum_sub_distrib, ← mul_sum] at key ⊢
    --> key : ω.ofLp 0 * listedWave (up_current a s 0 / 2) (0 % 2) j ω + ω.ofLp 1 * listedWave (up_current a s 1 / 2) (1 % 2) j ω + ω.ofLp 2 * listedWave (up_current a s 2 / 2) (2 % 2) j ω = …
    --> ⊢ (long)
    rw [← key]; ring
  -- This is the equation of continuity for the kick, and the f-sum rule for the local field.
  --> k : Space  ⊢ (long)
  · have e (r) : up_sieve c 2 r = up_sieve c 1 r * -fermiKernel 1 0 := by
      simp [up_sieve, up_sieve_of, up_sea_eq, -mul_neg]
    unfold restSymbol
    rw [kick.sifted_sub field.1 (H.filters.areSieves.1 c)]
    unfold sieve shellCurrent
    rw [kick.sifted_affine, field.sifted_affine, sifted_field,
      sifted_kick k L.weak cont hasSlant_kickOf fun i => (velocity_spec H.strips hs a i).1,
      Fin.sum_univ_three]
    push_cast [Fin.val_zero, Fin.val_one, Fin.val_two, e]
    ring
  · have e : aliasing 3 (up_sieve_degree + up_spectrum_degree 1) 0 = up_sieve_alias := by
      rw [aliasing, up_half_degree, zero_mul, zero_add, ← two_mul]; /-> ⊢ √(up_extent 3 * up_half_error 3 (up_half_eta 3) (2 * …)) = up_sieve_alias -/ rfl
    simp only [e, up_wake_error, sum_range (n := 3), Fin.sum_univ_three, Fin.val_zero, Fin.val_one,
      Fin.val_two]
    ring

/-- The error of a given wake, and bounds on the norm of the true one from both sides. -/
theorem wake_spec (hc : c < 2) :
    letI y := sifted (sieve c) (restSymbol a s)
    NormLe volume (fun x => synth up_wake_band y x - member (up_wake a s c) x)
      (up_wake_error a s c - up_ulp) ∧
    NormLe volume (synth up_wake_band y) (up_wake_size a s c) ∧
    2 * up_profile_norm (up_wake a s c / 2) ^ 2 - up_wake_size a s c ^ 2 ≤
      ∫ k in ball 0 up_wake_band, ‖y k‖ ^ 2 := by
  obtain ⟨kind, -, ⟨φ, ε, ρ, hφ, T, e, rest⟩, -⟩ := H.given ha hs hc
  --> kind : up_profile_kind (up_wake a s c / 2) = 1;  φ : Space → ℝ;  ε ρ : ℝ
  --> hφ : HasTransform (up_extent 3) (member (up_wake a s c)) (fun x => ↑(φ x)) ε
  --> T : IsTable 3 (up_spectrum_degree 1) φ (wave 0 0 (up_profile_size (up_wake a s c / 2)) (up_profile (up_wake a s c / 2))) (up_spectrum_growth (up_wake a s c / 2)) ρ (up_profile_norm (up_wake a s c / 2))
  --> e : ε + ρ = up_profile_error (up_wake a s c / 2)
  --> rest : ∫ (x : Space), ‖(member (up_wake a s c) - synth (up_extent 3) fun x => ↑(φ x)) x‖ ^ 2 ≤ up_profile_rest (up_wake a s c / 2)
  have smooth := (H.scatters ha hs).2.2.2.continuous_sifted (H.filters.areSieves.1 c)
  --> smooth : Continuous (sifted (sieve c) (restSymbol a s))
  have := hφ.nonneg
  --> this : 0 ≤ ε
  have near := H.near ha hs hc
    ⟨φ, ρ, _, T, (NormLe.zero.mono (by linarith)).congr fun _ => (sub_self _).symm⟩
  --> near : NormLe (volume.restrict (ball 0 (up_extent 3))) (fun k => sifted (sieve c) (restSymbol a s) k - ↑(φ k)) (up_wake_error a s c - (up_beyond (up_wake a s c / 2) + up_ulp))
  replace rest : NormLe volume _ (up_beyond _) :=
    ⟨hφ.1.sub (hasTransform_synth _ hφ.2).1, sqrt_le_sqrt rest⟩
  --> rest : NormLe volume (member (up_wake a s c) - synth (up_extent 3) fun x => ↑(φ x)) (up_beyond (up_wake a s c / 2))
  have whole : Tabled _ _ _ _ _ (up_profile_error (up_wake a s c / 2) + up_wake_error a s c) :=
    ⟨φ, ρ, _, T, near.mono (by linarith [rest.nonneg, up_ulp_pos])⟩
  --> whole : Tabled 3 (up_spectrum_degree 1) (sifted (sieve c) (restSymbol a s)) (wave 0 0 (up_profile_size (up_wake a s c / 2)) (up_profile (up_wake a s c / 2))) (up_spectrum_growth (up_wake a s c / 2)) (up_profile_error (up_wake a s c / 2) + up_wake_error a s c)
  simp only [up_wake_size, up_profile_alias, kind]
  refine ⟨(((normLe_synth (smooth.fun_sub hφ.2) near).sub rest).congr fun x => ?_).mono
      (by linarith),
    normLe_synth smooth (whole.normLe T.norm_eq), whole.le_integral T.norm_eq⟩
  --> x : Space
  --> ⊢ synth (up_extent 3) (fun i => sifted (sieve c) (restSymbol a s) i - ↑(φ i)) x - (member (up_wake a s c) - synth (up_extent 3) fun x => ↑(φ x)) x = …
  exact synth_sub x smooth hφ.2 ▸ sub_sub_sub_cancel_right ..

variable (hb : b < up_wake_shells) (ht : t < 2)
include hb ht

/-- **The overlap of two nonlocal parts**, from any functions `Y` that are near their wakes. -/
theorem factors {Y : ℕ → Space → ℂ}
    (hY : ∀ a < up_wake_shells, ∀ s < 2, ∀ c < 2,
      NormLe volume (fun x => member (up_wake a s c) x - Y (up_wake a s c) x) up_ulp) :
    Factors (fun x y =>
        hsInner (poseRest (seasOf b t) (kickOf seriesFun b t) (member (up_field b t)) y)
            (poseRest (seasOf a s) 𝕦 𝕫 x) -
          ∑ c ∈ range 2, fieldKernel (Y (up_wake a s c)) (Y (up_wake b t c)) x y)
      (up_wake_miss a s b t) := by
  have L {a s} (ha : a < up_wake_shells) (hs : s < 2) :=
    H.sea_eq ha s ▸ H.isLocal (H.lt_dipoles ha) hs
  --> L : ∀ {a s : ℕ}, a < up_wake_shells → s < 2 → IsLocal Fermi.one 𝕦 𝕫 (member (up_density a s)) (up_amplitude a s) (up_square a s) (up_nonlocal a s) (up_field_size a s) (up_density_error a s)
  have rest {a s} (ha : a < up_wake_shells) (hs : s < 2) := sub_le_sub (L ha hs).nonlocal.sq_le
    (sum_le_sum fun c hc => (H.wake_spec ha hs (mem_range.1 hc)).2.2)
  --> rest : ∀ {a s : ℕ}, a < up_wake_shells → s < 2 → hsNorm (amplitude ↑Fermi.one 𝕦 - excitation ↑Fermi.one 𝕫) ^ 2 - ∑ i ∈ range 2, ∫ (k : Space) in ball 0 up_wake_band, ‖sifted (sieve i) (restSymbol a s) k‖ ^ 2 ≤ up_nonlocal a s ^ 2 - ∑ i ∈ range 2, (2 * up_profile_norm (up_wake a s i / 2) ^ 2 - up_wake_size a s i ^ 2)
  have near {a s c} (ha hs hc) := (H.wake_spec ha hs hc).1.add (hY a ha s hs c hc)
  --> near : ∀ {a s c : ℕ}, a < up_wake_shells → s < 2 → c < 2 → NormLe volume (fun x => synth up_wake_band (sifted (sieve c) (restSymbol a s)) x - member (up_wake a s c) x + (member (up_wake a s c) x - Y (up_wake a s c) x)) (up_wake_error a s c - up_ulp + up_ulp)
  simp only [sub_add_sub_cancel, sub_add_cancel] at near
  --> near : ∀ {a s c : ℕ}, a < up_wake_shells → s < 2 → c < 2 → NormLe volume (fun x => … - Y (up_wake a s c) x) (up_wake_error a s c)
  refine ((H.filters.areSieves.factors (H.scatters ha hs).2.2.2 (H.scatters hb ht).2.2.2
    (L ha hs).isTransported (L hb ht).isTransported (rest ha hs) (rest hb ht)).add (.sum fun c hc =>
      have hc := mem_range.1 hc
      factors_fieldKernel_sub (near ha hs hc) (H.wake_spec hb ht hc).2.1
        (((H.wake_spec ha hs hc).2.1.sub (near ha hs hc)).congr fun _ => sub_sub_cancel ..)
        (near hb ht hc))).congr fun x y => ?_
  --> x y : Pose  ⊢ (long)
  rw [sum_sub_distrib, sub_add_sub_cancel, H.sea_eq ha, H.sea_eq hb]

/-- The overlap of two nonlocal parts at a node of the grid, where the first dipole is inverted. -/
theorem norm_hsInner_sub_le (g g' : RigidMotion) :
    letI N (a s) (f : Space → Space) := amplitude (seasOf a s) (kickOf seriesFun a s <| f ·) -
      excitation (seasOf a s) (member (up_field a s) <| f ·)
    ‖hsInner (N a s (-g.symm ·)) (N b t g'.symm) -
        ∑ c ∈ range 2, overlap g g' (member (up_wake a s c)) (member (up_wake b t c))‖ ≤
      up_wake_miss b t a s := by
  have kick (a s) : IsAxisymmetric (kickOf seriesFun a s) := fun x y hn hz => by
    --> ha : a✝ < up_wake_shells;  hs : s✝ < 2;  x y : Space;  hn : ‖x‖ = ‖y‖;  hz : x.ofLp 2 = y.ofLp 2
    --> ⊢ 𝕦 x = 𝕦 y
    simp only [kickOf, dipoleKick, seriesFun, upright, ← (up_series_eq ..).1, norm_sub_onAxis_sq,
      hn, hz]
  have field {a s} (ha : a < up_wake_shells) (hs : s < 2) :=
    IsAxisymmetric.pose_eq (H.sea.plain (H.lt_dipoles ha) hs).1.axial
  --> field : ∀ {a s : ℕ}, a < up_wake_shells → s < 2 → ∀ (g : RigidMotion) (z : Space), 𝕫 ((AffineIsometryEquiv.symm (pose ((AffineIsometryEquiv.linearIsometryEquiv g) ↑Dir.up, g 0))) z) = 𝕫 ((AffineIsometryEquiv.symm g) z)
  have key (g g' : RigidMotion) := (H.factors hb ht ha hs (Y := member) fun _ _ _ _ _ _ =>
    (NormLe.zero.mono up_ulp_pos.le).congr fun _ => (sub_self _).symm).norm_le
    (g'.linearIsometryEquiv Dir.up, g' 0) (g.linearIsometryEquiv Dir.up, g 0)
  simp only [poseRest, poseAmplitude, (kick _ _).pose_eq, field ha hs, field hb ht] at key
  refine (key (invert.symm.trans g) g').trans_eq' (congrArg (‖_ - ·‖) (sum_congr rfl fun c h => ?_))
  --> c : ℕ;  h : c ∈ range 2
  --> ⊢ fieldKernel (member (up_wake b t c)) (member (up_wake a s c)) ((AffineIsometryEquiv.linearIsometryEquiv g') ↑Dir.up, g' 0) (((AffineIsometryEquiv.symm invert).trans g).linearIsometryEquiv ↑Dir.up, ((AffineIsometryEquiv.symm invert).trans g) 0) = …
  have hc := mem_range.1 h
  --> hc : c < 2
  simp only [fieldKernel, (H.given ha hs hc).2.2.2.2.pose_eq, (H.given hb ht hc).2.2.2.2.pose_eq]
  --> ⊢ ∫ (z : Space), (starRingEnd ℂ) (member (up_wake a s c) (….symm z)) * member (up_wake b t c) ((AffineIsometryEquiv.symm g') z) = …
  simp [(H.sea.wake (H.lt_dipoles ha) hs ((H.wakes.2 a ha s hs).2 c hc)).1, conj_synth,
    Dipoles.overlap, invert]

end WakeChecks

end Jellium.TwoSided.Wake

end Jellium.Upper.TwoSided.Wake.Wakes

section Jellium.Upper.TwoSided.Coherent.Energy

/-!
# The coherent energy of the certificate

Two dipoles exchange particle-hole pairs of the two seas, and quanta of the meter. The energy of a
single one is an integral over one wave number. That of several is left to the grid, and for the
rest we use the flat bound.

This file reads `Terms.py`, and its result is `CoherentChecks.energy_le`.
-/

open MeasureTheory Real Finset Metric Numerics Jellium.Kick Jellium.Math Jellium.TwoSided.Sea
  Jellium.Dipoles
open scoped Shortcuts ComplexConjugate ComplexOrder

namespace Jellium.TwoSided

/-- The assertions up to those of `Terms.py`. -/
structure CoherentChecks : Prop extends Wake.WakeChecks where
  tube : 0 < up_quantum_tube ∧ up_quantum_tube ≤ 2 * up_theta_tube ∧ 0 < up_quantum_slope ∧
    up_quantum_slope < 1
  det : ∀ a < up_dipoles, up_det_error a < up_det a

/-- The kernels `L` give `n` charges an energy of at most `B`, if the first has the weight `w` and
the second `w'`. -/
def EnergyLe (n : ℕ) (ρ : ℕ → Charge) (w w' : ℕ → ℝ) (L : ℕ → ℕ → Pose → Pose → ℂ) (B : ℝ) : Prop :=
  ∃ E : ℕ → ℕ → ℂ, (∀ i < n, ∀ j < n, HasEnergy (ρ i) (ρ j) (L i j) (E i j)) ∧
    (∑ i ∈ range n, ∑ j ∈ range n, w i * w' j * E i j).re ≤ B

section General

variable {A A' : ℝ} {m n : ℕ} {ρ : ℕ → Charge} {w w' : ℕ → ℝ} {L L' : ℕ → ℕ → Pose → Pose → ℂ}

theorem EnergyLe.add :
    EnergyLe n ρ w w' L A → EnergyLe n ρ w w' L' A' →
    EnergyLe n ρ w w' (fun i j x y => L i j x y + L' i j x y) (A + A')
  | ⟨_, h, le⟩, ⟨_, h', le'⟩ => ⟨_, fun i hi j hj => (h i hi j hj).add (h' i hi j hj), by
    --> ⊢ (∑ i ∈ range n, ∑ j ∈ range n, ↑(w i) * ↑(w' j) * (w✝¹ i j + w✝ i j)).re ≤ A + A'
    simpa only [mul_add, sum_add_distrib, Complex.add_re] using add_le_add le le'⟩

/-- A kernel that only the first `m` charges have. -/
theorem EnergyLe.add_some (hm : m ≤ n) :
    EnergyLe n ρ w w' L A → EnergyLe m ρ w w' L' A' →
    EnergyLe n ρ w w' (fun i j x y => L i j x y + if i < m ∧ j < m then L' i j x y else 0) (A + A')
  | h@⟨_, each, _⟩, ⟨E, h', le⟩ => by
    --> ⊢ EnergyLe n ρ w w' (fun i j x y => L i j x y + if i < m ∧ j < m then L' i j x y else 0) (A + A')
    refine h.add ⟨fun i j => if i < m ∧ j < m then E i j else 0, fun i hi j hj => ?_, ?_⟩
    --> i : ℕ;  hi : i < n;  j : ℕ;  hj : j < n
    --> ⊢ HasEnergy (ρ i) (ρ j) ((fun i j x y => …) i j) ((fun i j => if i < m ∧ j < m then E i j else 0) i j)
    · dsimp only
      --> ⊢ HasEnergy (ρ i) (ρ j) (fun x y => …) (if i < m ∧ j < m then E i j else 0)
      split_ifs with c
      --> c : i < m ∧ j < m  ⊢ HasEnergy (ρ i) (ρ j) (fun x y => L' i j x y) (E i j)
      exacts [h' i c.1 j c.2, by simpa using (each i hi j hj).const_mul 0]
    --> ⊢ (∑ i ∈ range n, ∑ j ∈ range n, ↑(w i) * ↑(w' j) * (fun i j => if i < m ∧ j < m then E i j else 0) i j).re ≤ A'
    simpa only [mul_ite, mul_zero, ite_and, sum_ite_irrel, sum_const_zero, ← mem_range, sum_ite_mem,
      range_inter_range, min_eq_right hm] using le

/-- If each energy is an inner product of two responses, so is the total. -/
theorem EnergyLe.of_responses (c : ℝ → ℂ) (s s' : ℕ → ℝ → ℂ)
    (h : ∀ i < n, ∀ j < n, IntegrableOn (fun k => c k * (s i k * conj (s' j k))) (.Ioi 0) ∧
      HasEnergy (ρ i) (ρ j) (L i j) (∫ k in .Ioi 0, c k * (s i k * conj (s' j k))))
    (hA : (∫ k in .Ioi 0,
      c k * ((∑ i ∈ range n, w i * s i k) * conj (∑ i ∈ range n, w' i * s' i k))).re ≤ A) :
    EnergyLe n ρ w w' L A := by
  refine ⟨_, fun i hi j hj => (h i hi j hj).2, le_of_eq_of_le (congrArg _ ?_) hA⟩
  --> ⊢ ∑ i ∈ range n, ∑ j ∈ range n, ↑(w i) * ↑(w' j) * ∫ (k : ℝ) in Set.Ioi 0, c k * (s i k * (starRingEnd ℂ) (s' j k)) = ∫ (k : ℝ) in Set.Ioi 0, c k * ((∑ i ∈ range n, ↑(w i) * s i k) * (starRingEnd ℂ) (∑ i ∈ range n, ↑(w' i) * s' i k))
  simp only [← integral_const_mul, map_sum, sum_mul_sum, ← sum_product']
  --> ⊢ ∑ x ∈ range n ×ˢ range n, ∫ (a : ℝ) in Set.Ioi 0, ↑(w x.1) * ↑(w' x.2) * (c a * (s x.1 a * (starRingEnd ℂ) (s' x.2 a))) = ∫ (k : ℝ) in Set.Ioi 0, c k * ∑ x ∈ range n ×ˢ range n, ↑(w x.1) * s x.1 k * (starRingEnd ℂ) (↑(w' x.2) * s' x.2 k)
  rw [← integral_finsetSum _ fun p hp => (h p.1 (by grind) p.2 (by grind)).1.const_mul _]
  --> ⊢ ∫ (a : ℝ) in Set.Ioi 0, ∑ i ∈ range n ×ˢ range n, ↑(w i.1) * ↑(w' i.2) * (c a * (s i.1 a * (starRingEnd ℂ) (s' i.2 a))) = …
  simp only [mul_sum, map_mul, Complex.conj_ofReal]
  --> ⊢ … = ∫ (k : ℝ) in Set.Ioi 0, ∑ i ∈ range n ×ˢ range n, c k * (↑(w i.1) * s i.1 k * (↑(w' i.2) * (starRingEnd ℂ) (s' i.2 k)))
  congr! 3
  --> x✝ : ℕ × ℕ;  a✝ : x✝ ∈ range n ×ˢ range n
  --> ⊢ ↑(w x✝.1) * ↑(w' x✝.2) * (c x✝¹ * (s x✝.1 x✝¹ * (starRingEnd ℂ) (s' x✝.2 x✝¹))) = c x✝¹ * (↑(w x✝.1) * s x✝.1 x✝¹ * (↑(w' x✝.2) * (starRingEnd ℂ) (s' x✝.2 x✝¹)))
  ring

end General

/-- A wake, in a very large window. -/
noncomputable def wakePiece (m : ℕ) : Space → ℂ :=
  Classical.epsilon fun f => IsWindowed f ∧ NormLe volume (fun x => member m x - f x) up_ulp

/-- Our approximation to the overlap of two pairs. -/
noncomputable def pieceKernel (s t a b : ℕ) (x y : Pose) : ℂ :=
  fieldKernel (piece (up_density a s)) (piece (up_field b t)) x y +
    fieldKernel (piece (up_field a s)) (piece (up_density b t)) x y +
    if a < up_wake_shells ∧ b < up_wake_shells then
      ∑ c ∈ range 2, fieldKernel (wakePiece (up_wake a s c)) (wakePiece (up_wake b t c)) x y else 0

/-- The weight that stands in for the entry of dipole number `a`. -/
noncomputable def modelEntry (a : ℕ) : ℂ :=
  if a < up_dipoles then up_dipole_weight a / ownDet (seasOf a) seriesFun (up_dipole_length a)
  else 0

namespace CoherentChecks

variable (H : CoherentChecks) {a b s t u y z σ τ : ℕ}
include H

/-! ### One quantum -/

/-- The overlaps of two families of tabulated functions have an energy that is one integral over the
wave number, in which the lengths of each dipole are summed first. -/
theorem chorus_le {f g : ℕ → Space → ℂ} (z y : ℕ) (e : up_voices z = up_voices y)
    (hf : ∀ a < up_voices z, H.Answers a (up_voice z (up_first a s) (s % 2)) (f a))
    (hg : ∀ a < up_voices y, H.Answers a (up_voice y (up_first a t) (t % 2)) (g a)) :
    EnergyLe (up_voices z) H.charge (up_dipole_weight <| up_first · s)
      (up_dipole_weight <| up_first · t) (fun a b => fieldKernel (f a) (g b))
      (up_chorus_energy z s y t) := by
  obtain ⟨hη, -, hB, -⟩ := H.ellipse
  --> hη : 0 < up_response_eta;  hB : 0 ≤ up_response_degree
  have all {z s} {f : ℕ → _}
      (h : ∀ a < up_voices z, H.Answers a (up_voice z (up_first a s) (s % 2)) (f a)) :=
    IsCurve.sum hη hB fun a ha => (h a ha).2.const_mul (up_dipole_weight (up_first a s))
  refine .of_responses (fun _ => (4 * π : ℝ)) _ _ (fun a ha b hb =>
    ⟨((hf a ha).2.integral_mul H.isHalfRule hB (hg b (e ▸ hb)).2).1.const_mul _, ?_⟩) ?_
  --> a : ℕ;  ha : a < up_voices z;  b : ℕ;  hb : b < up_voices z
  --> ⊢ HasEnergy (⋯.charge a) (⋯.charge b) (fieldKernel (f a) (g b)) (∫ (k : ℝ) in Set.Ioi 0, ↑(4 * π) * ((⋯.charge a).response (unitHat (f a)) k * (starRingEnd ℂ) ((⋯.charge b).response (unitHat (g b)) k)))
  · rw [integral_const_mul]
    --> ⊢ HasEnergy (⋯.charge a) (⋯.charge b) (fieldKernel (f a) (g b)) (↑(4 * π) * ∫ (a_1 : ℝ) in Set.Ioi 0, (⋯.charge a).response (unitHat (f a)) a_1 * (starRingEnd ℂ) ((⋯.charge b).response (unitHat (g b)) a_1))
    exact (H.isCharge a).hasEnergy_fieldKernel (H.isCharge b) (H.conj_charge b) (hf a ha).1
      (hg b (e ▸ hb)).1
  --> ⊢ (∫ (k : ℝ) in Set.Ioi 0, ↑(4 * π) * ((∑ i ∈ range (up_voices z), ↑(up_dipole_weight (up_first i s)) * (⋯.charge i).response (unitHat (f i)) k) * (starRingEnd ℂ) (∑ i ∈ range (up_voices z), ↑(up_dipole_weight (up_first i t)) * (⋯.charge i).response (unitHat (g i)) k))).re ≤ up_chorus_energy z s y t
  · have key := (Complex.re_le_norm _).trans ((all hf).integral_mul H.isHalfRule hB (all hg)).2
    nth_rw 2 [e]
    --> ⊢ (∫ (k : ℝ) in Set.Ioi 0, ↑(4 * π) * (… * (starRingEnd ℂ) (∑ i ∈ range (up_voices y), …))).re ≤ up_chorus_energy z s y t
    rw [Complex.sub_re, Complex.ofReal_re, sub_le_iff_le_add'] at key
    rw [integral_const_mul, Complex.re_ofReal_mul]
    --> ⊢ 4 * π * (∫ (a : ℝ) in Set.Ioi 0, (∑ i ∈ range (up_voices z), ↑(up_dipole_weight (up_first i s)) * (⋯.charge i).response (unitHat (f i)) a) * (starRingEnd ℂ) (∑ i ∈ range (up_voices y), ↑(up_dipole_weight (up_first i t)) * (⋯.charge i).response (unitHat (g i)) a)).re ≤ up_chorus_energy z s y t
    exact mul_le_mul_of_nonneg_left key (by positivity)

theorem wakePiece_spec (ha : a < up_wake_shells) (hs : s < 2) (hz : z < 2) :
    letI m := up_wake a s z
    (∀ t < up_shells, H.Answers t m (wakePiece m)) ∧
    NormLe volume (fun x => member m x - wakePiece m x) up_ulp := by
  have listed := (H.wakes.2 a ha s hs).2 z hz
  --> listed : up_wake a s z / 2 < up_profiles
  obtain ⟨-, -, table, cont, axial⟩ := H.given ha hs hz
  --> table : HasTableOf (up_wake a s z) (member (up_wake a s z))
  --> cont : Continuous (member (up_wake a s z));  axial : IsAxisymmetric (member (up_wake a s z))
  obtain ⟨h, near⟩ := Classical.epsilon_spec
    (axial.exists_windowed cont (H.sea.areTabulated.memLp _ listed) up_ulp_pos)
  --> h : IsWindowed (Classical.epsilon fun y => IsWindowed y ∧ NormLe volume (fun x => member (up_wake a s z) x - y x) up_ulp)
  --> near : NormLe volume (fun x => member (up_wake a s z) x - Classical.epsilon (fun y => IsWindowed y ∧ NormLe volume (fun x => member (up_wake a s z) x - y x) up_ulp) x) up_ulp
  exact ⟨fun _ ht => H.answers ht table h near, near⟩

/-- The energy of one shared particle-hole pair, as far as the local fields and the wakes describe
it. -/
theorem pair_le (hσ : σ < up_spins) (hτ : τ < up_spins) (s t : ℕ) (hs : s < 2 := by omega)
    (ht : t < 2 := by omega) :
    EnergyLe up_shells H.charge (fun a => up_dipole_weight (a * up_spins + σ))
      (fun b => up_dipole_weight (b * up_spins + τ))
      (fun a b => pieceKernel s t (a * up_spins + σ) (b * up_spins + τ))
      (up_one_pair (2 * σ + s) (2 * τ + t)) := by
  have some {σ a} (hσ : σ < up_spins) : a * up_spins + σ < up_wake_shells ↔ a < up_wake_shells := by
    rw [H.lt_wakes_iff, (dipole_spec hσ).1]
  have plain {σ s a} (hσ : σ < up_spins) (hs : s < 2) (ha : a < _) :=
    (H.sea.plain ((dipole_spec hσ).2 ha) hs).imp (H.answers_piece ha) (H.answers_piece ha)
  --> plain : ∀ {σ s a : ℕ}, σ < up_spins → s < 2 → a < up_shells → ⋯.Answers a (up_field (a * up_spins + σ) s) (piece (up_field (a * up_spins + σ) s)) ∧ ⋯.Answers a (up_density (a * up_spins + σ) s) (piece (up_density (a * up_spins + σ) s))
  have wake {σ s z} (hσ : σ < up_spins) (hs : s < 2) (hz : z < 2) (a) (ha : a < _) :=
    (H.wakePiece_spec ((some hσ).2 ha) hs hz).1 a (ha.trans_le H.wakes_le)
  --> wake : ∀ {σ s z : ℕ}, σ < up_spins → s < 2 → z < 2 → ∀ a < up_wake_shells, ⋯.Answers a (up_wake (a * up_spins + σ) s z) (wakePiece (up_wake (a * up_spins + σ) s z))
  unfold pieceKernel
  simp only [sum_range_succ _ 1, sum_range_one, some hσ, some hτ]
  generalize e : 2 * σ + s = c, e' : 2 * τ + t = c'
  --> c c' : ℕ;  e : 2 * σ + s = c;  e' : 2 * τ + t = c'  ⊢ (long)
  obtain ⟨rfl, rfl, rfl, rfl⟩ : c / 2 = σ ∧ c % 2 = s ∧ c' / 2 = τ ∧ c' % 2 = t := by omega
  exact .add_some H.wakes_le
    ((H.chorus_le 1 0 rfl (fun _ h => (plain hσ hs h).2) fun _ h => (plain hτ ht h).1).add
      (H.chorus_le 0 1 rfl (fun _ h => (plain hσ hs h).1) fun _ h => (plain hτ ht h).2))
    ((H.chorus_le 2 2 rfl (wake hσ hs two_pos) (wake hτ ht two_pos)).add
      (H.chorus_le 3 3 rfl (wake hσ hs one_lt_two) (wake hτ ht one_lt_two)))

theorem norm_end_response (ha : a < up_shells) {j : ℕ} (hj : j < up_charge_count) :
    ‖(H.charge a).response (endsHat (up_length a)) (midNode up_charge_step j) -
        up_end_response a j‖ ≤
      √(4 * π) * ((up_charge_error a j + up_charge_rest a j) * 2) := by
  have key := (H.isCharge a).norm_response_ends (up_length a)
    (H.hasWaves ha (Nat.lt_add_right _ hj))
  --> key : ‖(⋯.charge a).response (endsHat (up_length a)) (up_charge_number j) - ↑√(4 * π) * ↑(∑ l ∈ range up_charge_degrees, up_charge_wave a j l * ((Complex.I ^ l * (2 * Complex.I)).re * (√(2 * ↑l + 1) * bessel l (up_length a * up_charge_number j / 2))))‖ ≤ √(4 * π) * ((up_charge_error a j + up_charge_rest a j) * 2)
  simp only [up_charge_number_eq hj, up_quarter_eq] at key
  --> key : ‖(⋯.charge a).response (endsHat (up_length a)) (midNode up_charge_step j) - ↑√(4 * π) * ↑(∑ x ∈ range up_charge_degrees, up_charge_wave a j x * (up_quarter x (2 * Complex.I).re (2 * Complex.I).im * (√(2 * ↑x + 1) * bessel x (up_length a * midNode up_charge_step j / 2))))‖ ≤ …
  simpa [up_end_response, up_end_bessel_eq H.rule.1 (H.lengths a ha)] using key

/-- The exchange of one quantum of the meter, by the midpoint rule in its wave number. -/
theorem quantum_le :
    EnergyLe up_shells H.charge up_shell_weight up_shell_weight
      (fun a b => noiseKernel seriesFun (up_length a) (up_length b)) up_one_quantum := by
  obtain ⟨hY, hκ, hl⟩ := H.tube
  --> hY : 0 < up_quantum_tube;  hκ : up_quantum_tube ≤ 2 * up_theta_tube
  --> hl : 0 < up_quantum_slope ∧ up_quantum_slope < 1
  have hw := (H.strips.hasCells 2 (by omega)).width
  --> hw : 0 < up_series_width 2
  have ray (k : ℝ) : (series 2).dual.eval (k • Dir.up.1) = up_series_hat 2 (k ^ 2) := by
    rw [← (up_series_eq ..).2, Dir.norm_smul, sq_abs]
  let r (a : ℕ) := (H.charge a).response (endsHat (up_length a))
  refine .of_responses (fun k => up_series_hat 2 (k ^ 2) / (2 * π ^ 2 : ℝ)) r r
    (fun a _ b _ => ?_) ?_
  --> a : ℕ;  x✝¹ : a < up_shells;  b : ℕ;  x✝ : b < up_shells
  --> ⊢ IntegrableOn (fun k => ↑(up_series_hat 2 (k ^ 2)) / ↑(2 * π ^ 2) * (r a k * (starRingEnd ℂ) (r b k))) (Set.Ioi 0) volume ∧ HasEnergy (⋯.charge a) (⋯.charge b) (noiseKernel seriesFun (up_length a) (up_length b)) (∫ (k : ℝ) in Set.Ioi 0, ↑(up_series_hat 2 (k ^ 2)) / ↑(2 * π ^ 2) * (r a k * (starRingEnd ℂ) (r b k)))
  · push_cast [div_mul_eq_mul_div]
    --> ⊢ IntegrableOn (fun k => ↑(up_series_hat 2 (k ^ 2)) * (r a k * (starRingEnd ℂ) (r b k)) / (2 * ↑π ^ 2)) (Set.Ioi 0) volume ∧ HasEnergy (⋯.charge a) (⋯.charge b) … (∫ (k : ℝ) in Set.Ioi 0, ↑(up_series_hat 2 (k ^ 2)) * (r a k * (starRingEnd ℂ) (r b k)) / (2 * ↑π ^ 2))
    exact H.isPairState.hasEnergy_noise (c := fun k => up_series_hat 2 (k ^ 2))
      (fun q => (Radial.hat_eval hw q).trans (congrArg _ (up_series_eq 2 q).2.symm))
      (H.isCharge a) (H.isCharge b) (H.conj_charge b) _ _
  -- The integrand is analytic in a strip, so the midpoint rule applies.
  --> ⊢ (∫ (k : ℝ) in Set.Ioi 0, ↑(up_series_hat 2 (k ^ 2)) / ↑(2 * π ^ 2) * ((∑ i ∈ range up_shells, ↑(up_shell_weight i) * r i k) * (starRingEnd ℂ) (∑ i ∈ range up_shells, ↑(up_shell_weight i) * r i k))).re ≤ up_one_quantum
  have strip := ((series 2).dual.tube hY hl).ray Dir.up
  --> strip : Strip up_quantum_tube (fun z => (series 2).dual.height up_quantum_slope * rexp (up_quantum_tube ^ 2 / up_quantum_slope / (2 * (series 2).dual.width ^ 2)) * gaussian (up_quantum_slope / (2 * (series 2).dual.width ^ 2)) (z.re • ↑Dir.up)) fun t => ↑((series 2).dual.eval (t • ↑Dir.up))
  simp only [ray, Radial.height_dual, gaussian, Dir.norm_smul, sq_abs,
    show (series 2).dual.width = 1 / up_series_width 2 from (one_div _).symm] at strip
  --> strip : Strip up_quantum_tube (fun z => √(2 * π * (series 2).width ^ 2) ^ 3 * (series 2).height up_quantum_slope * rexp (… / (2 * (1 / up_series_width 2) ^ 2)) * rexp (-(up_quantum_slope / (2 * (1 / up_series_width 2) ^ 2)) * z.re ^ 2)) fun t => ↑(up_series_hat 2 (t ^ 2))
  simp only [div_mul_eq_mul_div, integral_div, Complex.div_ofReal_re]
  --> ⊢ (∫ (a : ℝ) in Set.Ioi 0, ↑(up_series_hat 2 (a ^ 2)) * ((∑ i ∈ range up_shells, ↑(up_shell_weight i) * r i a) * (starRingEnd ℂ) (∑ i ∈ range up_shells, ↑(up_shell_weight i) * r i a))).re / (2 * π ^ 2) ≤ up_one_quantum
  refine div_le_div_of_nonneg_right ?_ (by positivity)
  --> ⊢ … ≤ up_charge_step * ∑ j ∈ range up_charge_count, up_series_hat 2 (up_mid up_charge_step j ^ 2) * up_quantum_response j ^ 2 + up_quantum_error up_quantum_tube up_quantum_slope up_charge_step up_charge_count
  rw [up_mid_eq]
  --> ⊢ … ≤ up_charge_step * ∑ j ∈ range up_charge_count, up_series_hat 2 (midNode up_charge_step j ^ 2) * up_quantum_response j ^ 2 + …
  refine integral_spectrum_le_sum strip
    (.sum _ hY fun a _ => ((H.isCharge a).strip_response (up_length a) hY hκ).const_mul
      (Complex.norm_real (up_shell_weight a)).le)
    (fun k => ray k ▸ H.noise _) (by simp [r, (H.isCharge _).response_neg])
    (div_pos hl.1 (by positivity)) H.rule.1 H.rule.2.1 fun j hj =>
      (norm_le_insert' _ _).trans (add_le_add (Complex.norm_real _).le ?_)
  --> j : ℕ;  hj : j < up_charge_count
  --> ⊢ ‖∑ i ∈ range up_shells, ↑(up_shell_weight i) * r i (midNode up_charge_step j) - ↑(∑ a ∈ range up_shells, up_shell_weight a * up_end_response a j)‖ ≤ ∑ a ∈ range up_shells, |up_shell_weight a| * (√(4 * π) * ((up_charge_error a j + up_charge_rest a j) * 2))
  push_cast [← sum_sub_distrib, ← mul_sub]
  --> ⊢ ‖∑ x ∈ range up_shells, ↑(up_shell_weight x) * (r x (midNode up_charge_step j) - ↑(up_end_response x j))‖ ≤ …
  exact norm_sum_le_of_le _ fun a ha =>
    norm_mul_le_of_le (Complex.norm_real _).le (H.norm_end_response (mem_range.1 ha) hj)

/-- The energies `E` of a single quantum in any medium, for two shells and a pair of spins. -/
theorem linear_le :
    ∃ E : ℕ → ℕ → ℕ → ℂ, (∀ t < up_shells, ∀ u < up_shells, ∀ p < up_spin_pairs,
        HasEnergy (H.charge t) (H.charge u)
          (fun x y => pieceKernel 0 (p % 2) (up_first t p) (up_second u p) x y +
            pieceKernel 1 (1 - p % 2) (up_first t p) (up_second u p) x y +
            noiseKernel seriesFun (up_length t) (up_length u) x y) (E t u p)) ∧
      (∑ t ∈ range up_shells, ∑ u ∈ range up_shells, ∑ p ∈ range up_spin_pairs,
          up_dipole_weight (up_first t p) * up_dipole_weight (up_second u p) * E t u p).re ≤
        up_linear := by
  choose! E hE le using fun p (hp : p < up_spin_pairs) =>
    have lt := spins_lt hp
    (H.pair_le lt.1 lt.2 0 (p % 2)).add (H.pair_le lt.1 lt.2 1 (1 - p % 2))
  --> E : ℕ → ℕ → ℕ → ℂ
  --> hE : ∀ p < up_spin_pairs, ∀ i < up_shells, ∀ j < up_shells, HasEnergy (⋯.charge i) (⋯.charge j) ((fun i j x y => pieceKernel 0 (p % 2) (i * up_spins + p / 2) (j * up_spins + up_sea_of p) x y + pieceKernel 1 (1 - p % 2) (i * up_spins + p / 2) (j * up_spins + up_sea_of p) x y) i j) (E p i j)
  --> le : ∀ p < up_spin_pairs, (∑ i ∈ range up_shells, ∑ j ∈ range up_shells, ↑((fun a => up_dipole_weight (a * up_spins + p / 2)) i) * ↑((fun b => up_dipole_weight (b * up_spins + up_sea_of p)) j) * E p i j).re ≤ up_one_pair (2 * (p / 2) + 0) (2 * up_sea_of p + p % 2) + up_one_pair (2 * (p / 2) + 1) (2 * up_sea_of p + (1 - p % 2))
  obtain ⟨E', hE', le'⟩ := H.quantum_le
  --> E' : ℕ → ℕ → ℂ
  --> hE' : ∀ i < up_shells, ∀ j < up_shells, HasEnergy (⋯.charge i) (⋯.charge j) ((fun a b => noiseKernel seriesFun (up_length a) (up_length b)) i j) (E' i j)
  --> le' : (∑ i ∈ range up_shells, ∑ j ∈ range up_shells, ↑(up_shell_weight i) * ↑(up_shell_weight j) * E' i j).re ≤ up_one_quantum
  refine ⟨_, fun t ht u hu p hp => (hE p hp t ht u hu).add (hE' t ht u hu), ?_⟩
  --> ⊢ (∑ t ∈ range up_shells, ∑ u ∈ range up_shells, ∑ p ∈ range up_spin_pairs, … * (E p t u + E' t u)).re ≤ up_linear
  simp only [mul_add, sum_add_distrib, Complex.add_re]
  --> ⊢ (∑ x ∈ range up_shells, ∑ x_1 ∈ range up_shells, ∑ x_2 ∈ range up_spin_pairs, ↑(up_dipole_weight (up_first x x_2)) * ↑(up_dipole_weight (up_second x_1 x_2)) * E x_2 x x_1).re + (∑ x ∈ range up_shells, ∑ x_1 ∈ range up_shells, ∑ x_2 ∈ range up_spin_pairs, ↑(up_dipole_weight (up_first x x_2)) * ↑(up_dipole_weight (up_second x_1 x_2)) * E' x x_1).re ≤ up_linear
  refine add_le_add ?_ ((mul_le_mul_of_nonneg_left le' (by positivity)).trans_eq' ?_)
  --> ⊢ … ≤ ∑ p ∈ range up_spin_pairs, (up_one_pair (2 * (p / 2)) (2 * up_sea_of p + p % 2) + up_one_pair (2 * (p / 2) + 1) (2 * up_sea_of p + (1 - p % 2)))
  · rw [sum_comm_cycle, Complex.re_sum]
    --> ⊢ ∑ i ∈ range up_spin_pairs, (∑ x ∈ range up_shells, ∑ y ∈ range up_shells, ↑(up_dipole_weight (up_first x i)) * ↑(up_dipole_weight (up_second y i)) * E i x y).re ≤ …
    exact sum_le_sum fun p hp => le p (mem_range.1 hp)
  --> ⊢ 2 / ↑up_seas * (∑ i ∈ range up_shells, ∑ j ∈ range up_shells, ↑(up_shell_weight i) * ↑(up_shell_weight j) * E' i j).re = …
  simp only [← Complex.ofReal_mul, Complex.re_sum, Complex.re_ofReal_mul, ← sum_mul,
    ← Complex.ofReal_sum, sum_first_mul_second, ← up_shell_weight.eq_1]
  --> ⊢ 2 / ↑up_seas * ∑ x ∈ range up_shells, ∑ x_1 ∈ range up_shells, up_shell_weight x * up_shell_weight x_1 * (E' x x_1).re = ∑ x ∈ range up_shells, ∑ x_1 ∈ range up_shells, 2 / ↑up_seas * (up_shell_weight x * up_shell_weight x_1) * (E' x x_1).re
  simp only [mul_sum, mul_assoc]

/-! ### The rest -/

section Dipoles

variable (ha : a < up_dipoles)
include ha

theorem isLocal_piece (hs : s < 2) :
    IsLocal (seasOf a s) (kickOf seriesFun a s) (member (up_field a s))
      (piece (up_density a s)) (up_amplitude a s) (up_square a s) (up_nonlocal a s)
      (up_field_size a s) (up_cut_density_error a s) :=
  have h := H.isLocal ha hs
  { h with diagonal := ⟨_, h.hasDiag _,
    (H.cut ha hs _ (by simpa using h.normLe_diag)).congr (by simp [piece])⟩ }

/-- What the local fields and the wakes miss of a shared pair is an inner product of small
vectors. -/
theorem factors_pair_sub (hb : b < up_dipoles) (same : seasOf a s = seasOf b t)
    (hs : s < 2 := by omega) (ht : t < 2 := by omega) :
    Factors (fun x y =>
      pairKernel (seasOf a) (seasOf b) seriesFun (up_dipole_length a) (up_dipole_length b) s t x y -
        pieceKernel s t a b x y) (up_pair_miss a s b t) := by
  obtain ⟨Z, D⟩ := H.sea.plain ha hs
  --> Z : IsPlain 1 (up_field a s);  D : IsPlain 1 (up_density a s)
  obtain ⟨Z', D'⟩ := H.sea.plain hb ht
  --> Z' : IsPlain 1 (up_field b t);  D' : IsPlain 1 (up_density b t)
  have L := H.isLocal_piece ha hs
  --> L : IsLocal (seasOf a s) (kickOf seriesFun a s) (member (up_field a s)) (piece (up_density a s)) (up_amplitude a s) (up_square a s) (up_nonlocal a s) (up_field_size a s) (up_cut_density_error a s)
  have L' := H.isLocal_piece hb ht
  --> L' : IsLocal (seasOf b t) (kickOf seriesFun b t) (member (up_field b t)) (piece (up_density b t)) (up_amplitude b t) (up_square b t) (up_nonlocal b t) (up_field_size b t) (up_cut_density_error b t)
  have key := L.factors (same ▸ L') (D.inside H.sea.members.1) (D'.inside H.sea.members.1)
    (H.normLe_sub_piece Z.1) (H.normLe_sub_piece Z'.1)
  nth_rw 1 3 [same] at key
  simp only [pieceKernel, up_pair_miss, ← sub_sub] at key ⊢
  split_ifs with h
  --> h : a < up_wake_shells ∧ b < up_wake_shells
  --> ⊢ Factors (fun x y => … - fieldKernel (piece (up_density a s)) (piece (up_field b t)) x y - fieldKernel (piece (up_field a s)) (piece (up_density b t)) x y - ∑ c ∈ range 2, fieldKernel (wakePiece (up_wake a s c)) (wakePiece (up_wake b t c)) x y) (up_piece_miss a s b t + up_piece_miss b t a s + up_wake_miss a s b t)
  · exact (key.add (H.factors h.1 hs h.2 ht fun _ ha _ hs _ hc =>
      (H.wakePiece_spec ha hs hc).2)).congr fun _ _ => sub_add_sub_cancel ..
  --> h : ¬(a < up_wake_shells ∧ b < up_wake_shells)
  --> ⊢ Factors (fun x y => … - fieldKernel (piece (up_density a s)) (piece (up_field b t)) x y - fieldKernel (piece (up_field a s)) (piece (up_density b t)) x y - 0) (up_piece_miss a s b t + up_piece_miss b t a s + up_nonlocal a s * up_nonlocal b t)
  exact (key.add (factors_hsInner L.isTransported L'.isTransported L.nonlocal L'.nonlocal)).congr
    fun _ _ => (sub_add_cancel ..).trans (sub_zero _).symm

theorem le_norm_ownDet :
    up_det a - up_det_error a ≤ ‖ownDet (seasOf a) seriesFun (up_dipole_length a)‖ :=
  sub_le_iff_le_add.2 <| (Complex.re_le_norm (up_det a)).trans
    ((norm_le_insert _ _).trans (add_le_add le_rfl (H.norm_ownDet_sub_le ha)))

end Dipoles

/-- The inequality `p ≤ K + p²`, summed over the spins with their weights. -/
theorem isPSD_excess :
    IsPSD fun x y : Fin up_shells × Pose => ∑ p ∈ range up_spin_pairs,
      letI a := up_first x.1 p
      letI b := up_second y.1 p
      up_dipole_weight a * up_dipole_weight b * majorantExcess (seasOf a) (seasOf b) seriesFun
        (up_dipole_length a) (up_dipole_length b) (p % 2) x.2 y.2 := by
  let index (i : Fin up_shells × Fin (up_spin_pairs / up_spins)) := i.1 * up_spins + i.2 % up_spins
  have key := H.isPairState.isPSD_majorantExcess (·.2.1)
    (fun i s hs =>
      ((H.mild (index i) ((dipole_spec (Nat.mod_lt _ up_spins_pos)).2 i.1.2)).gentle s hs).1)
    fun ⟨⟨t, _⟩, σ, h⟩ ⟨⟨u, _⟩, σ', h'⟩ =>
      relativeSpin_of_eq (by omega) (by dsimp only [index]; /-> x✝¹ x✝ : Fin up_shells × Fin (up_spin_pairs / up_spins);  t : ℕ;  isLt✝¹ : t < up_shells;  σ : ℕ;  h : σ < up_spin_pairs / up_spins;  u : ℕ;  isLt✝ : u < up_shells;  σ' : ℕ;  h' : σ' < up_spin_pairs / up_spins  ⊢ up_sea_of (2 * (u * up_spins + σ' % up_spins) + (σ + σ') % 2) = up_sea_of (2 * (t * up_spins + σ % up_spins)) -/ by_spins h h')
  --> key : IsPSD fun x y => majorantExcess (seasOf (index x.1)) (seasOf (index y.1)) seriesFun (up_dipole_length (index x.1)) (up_dipole_length (index y.1)) ((↑x.1.2 + ↑y.1.2) % 2) x.2 y.2
  refine ((key.combine (fun (x : _ × Pose) σ => up_dipole_weight (index (x.1, σ)))
    fun x σ => ((x.1, σ), x.2)).const_mul (a := up_seas / 2) (by positivity)).congr fun x y => ?_
  --> x y : Fin up_shells × Pose
  --> ⊢ ↑(↑up_seas / 2) * ∑ i, ∑ j, ↑(up_dipole_weight (index (x.1, i))) * (starRingEnd ℂ) ↑(up_dipole_weight (index (y.1, j))) * majorantExcess (seasOf (index ((x.1, i), x.2).1)) (seasOf (index ((y.1, j), y.2).1)) seriesFun (up_dipole_length (index ((x.1, i), x.2).1)) (up_dipole_length (index ((y.1, j), y.2).1)) ((↑((x.1, i), x.2).1.2 + ↑((y.1, j), y.2).1.2) % 2) ((x.1, i), x.2).2 ((y.1, j), y.2).2 = …
  rw [sum_all_spins fun a b τ => up_dipole_weight a * up_dipole_weight b *
    majorantExcess (seasOf a) (seasOf b) _ (up_dipole_length a) (up_dipole_length b) τ _ _]
  simp only [sum_range, Complex.conj_ofReal, index]

/-- The energy that the grid leaves out, if the dipoles have the entries `c`. -/
noncomputable def offGrid (c : ℕ → ℂ) : ℂ :=
  ∑ t ∈ range up_charges, ∑ u ∈ range up_charges, ∑ p ∈ range up_spin_pairs,
    letI a := up_first t p
    letI b := up_second u p
    (c a * c b * H.energy (coherent (seasOf a) seriesFun (p % 2)) t u -
      up_several_weight a b * H.energy (severalOf a b (p % 2)) t u)

/-- The bound on `offGrid`, with the computed weights. Less the linear part, its kernel is below one
with a small variance. -/
theorem model_le : (H.offGrid modelEntry).re ≤ up_linear + up_leftover_loss := by
  have P := H.isPairState
  --> P : IsPairState seriesFun
  obtain ⟨E, hE, le⟩ := H.linear_le
  --> E : ℕ → ℕ → ℕ → ℂ
  --> hE : ∀ t < up_shells, ∀ u < up_shells, ∀ p < up_spin_pairs, HasEnergy (⋯.charge t) (⋯.charge u) (fun x y => pieceKernel 0 (p % 2) (up_first t p) (up_second u p) x y + pieceKernel 1 (1 - p % 2) (up_first t p) (up_second u p) x y + noiseKernel seriesFun (up_length t) (up_length u) x y) (E t u p)
  --> le : (∑ t ∈ range up_shells, ∑ u ∈ range up_shells, ∑ p ∈ range up_spin_pairs, ↑(up_dipole_weight (up_first t p)) * ↑(up_dipole_weight (up_second u p)) * E t u p).re ≤ up_linear
  have energy {Γ} (h : IsCorrelation Γ) (a b) :=
    h.hasEnergy (H.isCharge a).bdd (H.isCharge b).bdd (up_length a) (up_length b)
  -- Two kernels are left: several quanta, as far as the grid omits them, and the rest of one pair.
  --> energy : ∀ {Γ : Dipole → Dipole → ℂ}, IsCorrelation Γ → ∀ (a b : ℕ), HasEnergy (⋯.charge a) (⋯.charge b) (fun x y => Γ (dipole (pose x) (up_length a)) (Prod.swap (dipole (pose y) (up_length b)))) (coupling (⋯.charge a) (⋯.charge b) (onShells Γ (up_length a) (up_length b)))
  have left {a b τ} (ha : a < up_dipoles) (hb : b < up_dipoles)
      (spin : RelativeSpin (seasOf a) (seasOf b) τ) : Factors _ (up_leftover a b τ) :=
    ((factors_several H.strips H.noise (H.mild a ha) (H.mild b hb) spin (measurable_dipole_pose _)
      (measurable_swap.fun_comp (measurable_dipole_pose _)) (fun _ => ⟨_, rfl⟩)
      fun _ => .swap ⟨_, rfl⟩).1.const_mul (Complex.norm_real _).le).add
      (((H.factors_pair_sub ha hb spin.symm.own two_pos spin.lt).add
        (H.factors_pair_sub ha hb spin.symm.other)).const_mul (Complex.norm_real _).le)
  have solved {p} (hp : p ∈ range up_spin_pairs) (t : Fin up_shells) :
      up_first t p < up_dipoles ∧ up_second t p < up_dipoles := by
    simp [lt_up_dipoles, pair_spec (mem_range.1 hp) t t]
  -- By the majorant they dominate all that we haven't computed, so the flat bound applies.
  have key := sum_energy_le_flat (ι := Fin up_shells) (fun t => (H.shell t.2).isNeutral)
    (fun t u => .sum fun p hp =>
      left (solved hp t).1 (solved hp u).2 (pair_spec (mem_range.1 hp) ..).1)
    (fun t u => .sum (nonempty_range_iff.2 up_spin_pairs_ne_zero) fun p hp =>
      letI a := up_first t p
      letI b := up_second u p
      have lt := p.mod_lt two_pos
      (((energy (P.isCorrelation_coherent (seasOf a) lt) t u).const_mul
        (modelEntry a * modelEntry b)).sub
        ((energy (Γ := severalOf a b _) (P.isCorrelation_several _ _ _ lt) t u).const_mul
          (up_several_weight a b))).sub
        ((hE t t.2 u u.2 p (mem_range.1 hp)).const_mul (up_dipole_weight a * up_dipole_weight b)))
    (H.isPSD_excess.congr fun x y =>
      .trans (sum_congr rfl fun p hp => by
        --> x y : Fin up_shells × Pose;  p : ℕ;  hp : p ∈ range up_spin_pairs  ⊢ (long)
        push_cast [majorantExcess, modelEntry, severalOf, solved hp, up_dipole_length,
          (pair_spec (mem_range.1 hp) x.1 y.1).2]
        ring) (sum_sub_distrib ..))
  -- The unsolved lengths have no weight in the model.
  have beyond (i p) :
      ¬up_first (up_shells + i) p < up_dipoles ∧ ¬up_second (up_shells + i) p < up_dipoles := by
    simp [up_first, up_second, up_dipoles, add_mul, add_assoc]
  have zero {a} (h : ¬a < up_dipoles) :
      modelEntry a = 0 ∧ ∀ b, up_several_weight a b = 0 ∧ up_several_weight b a = 0 := by
    simp [modelEntry, up_several_weight, h]
  simp only [offGrid, up_charges, sum_range_add _ up_shells, zero (beyond _ _).1,
    zero (beyond _ _).2, mul_zero, zero_mul, Complex.ofReal_zero, sub_zero, sum_const_zero,
    add_zero]
  --> ⊢ (∑ t ∈ range up_shells, ∑ u ∈ range up_shells, ∑ p ∈ range up_spin_pairs, (modelEntry (up_first t p) * modelEntry (up_second u p) * ⋯.energy (coherent (seasOf (up_first t p)) seriesFun (p % 2)) t u - ↑(up_several_weight (up_first t p) (up_second u p)) * ⋯.energy (severalOf (up_first t p) (up_second u p) (p % 2)) t u)).re ≤ up_linear + up_leftover_loss
  simp only [up_leftover_loss, sum_range (n := up_shells), ChargeChecks.energy,
    up_charge_length_shell, Fin.is_lt, Complex.re_sum, Complex.sub_re, sum_sub_distrib] at key le ⊢
  --> le : ∑ x, ∑ x_1, ∑ i ∈ range up_spin_pairs, (↑(up_dipole_weight (up_first (↑x) i)) * ↑(up_dipole_weight (up_second (↑x_1) i)) * E (↑x) (↑x_1) i).re ≤ up_linear
  --> ⊢ (long)
  exact (sub_le_iff_le_add'.1 key).trans (add_le_add le le_rfl)

/-! ### The weights -/

/-- The error of the weight that replaces a dipole's own entry. For an unsolved length it is the
whole entry. -/
theorem norm_sub_modelEntry (t : ℕ) : ‖anyEntry t - modelEntry t‖ ≤ up_weight_error t := by
  unfold modelEntry up_weight_error
  --> ⊢ ‖anyEntry t - if t < up_dipoles then ↑(up_dipole_weight t) / ownDet (seasOf t) seriesFun (up_dipole_length t) else 0‖ ≤ if t < up_dipoles then up_own_error t + |up_entry t| * (up_det_error t / (up_det t - up_det_error t)) else up_any_entry t
  split_ifs with ht
  swap
  --> ht : ¬t < up_dipoles  ⊢ ‖anyEntry t - 0‖ ≤ up_any_entry t
  · simpa using H.norm_entry_le t
  --> ht : t < up_dipoles  ⊢ ‖anyEntry t - …‖ ≤ …
  have near := H.norm_ownDet_sub_le ht
  --> near : ‖ownDet (seasOf t) seriesFun (up_dipole_length t) - ↑(up_det t)‖ ≤ up_det_error t
  have pos := sub_pos.2 (H.det t ht)
  --> pos : 0 < up_det t - up_det_error t
  refine (norm_sub_le_norm_sub_add_norm_sub ..).trans (add_le_add (H.change_spec ht).1 ?_)
  --> ⊢ ‖↑(up_entry t) - …‖ ≤ …
  rw [up_dipole_weight, Complex.ofReal_mul, mul_div_assoc, ← mul_one_sub,
    one_sub_div (norm_pos_iff.1 (pos.trans_le (H.le_norm_ownDet ht)))]
  --> ⊢ ‖↑(up_entry t) * ((… - ↑(up_det t)) / ownDet (seasOf t) seriesFun (up_dipole_length t))‖ ≤ …
  exact norm_mul_le_of_le (Complex.norm_real _).le ((norm_div ..).trans_le
    (div_le_div₀ ((norm_nonneg _).trans near) near pos (H.le_norm_ownDet ht)))

/-- A crude bound that needs no solution: the kernel is a covariance, and the charges are
neutral. -/
theorem norm_energy_le (ht : t < up_charges) (hu : u < up_charges)
    (h : RelativeSpin (seasOf a) (seasOf b) τ ∧ a / up_spins = t ∧ b / up_spins = u) :
    ‖H.energy (coherent (seasOf a) seriesFun τ) t u‖ ≤
      4 * π * (up_dipole_slope a * up_dipole_slope b) := by
  obtain ⟨spin, rfl, rfl⟩ := h
  --> spin : RelativeSpin (seasOf a) (seasOf b) τ;  ht : a / up_spins < up_charges
  --> hu : b / up_spins < up_charges
  --> ⊢ ‖⋯.energy (coherent (seasOf a) seriesFun τ) (a / up_spins) (b / up_spins)‖ ≤ …
  have hΓ := H.isPairState.isCorrelation_coherent (seasOf a) spin.lt
  --> hΓ : IsCorrelation (coherent (seasOf a) seriesFun τ)
  by_cases! point : a / up_spins = up_shells ∨ b / up_spins = up_shells
  --> point : a / up_spins = up_shells ∨ b / up_spins = up_shells
  · obtain e | e := point <;> simp [ChargeChecks.energy, coupling, interaction, hat, onShells,
      up_charge_length_point, centred, coherent_point, up_dipole_slope, e]
  --> point : a / up_spins ≠ up_shells ∧ b / up_spins ≠ up_shells
  obtain ⟨ne, ne'⟩ := point
  --> ne : a / up_spins ≠ up_shells;  ne' : b / up_spins ≠ up_shells
  have low (a) : (if a < up_dipoles then (up_det a - up_det_error a) ^ 2 else 0) ≤
      ‖ownDet (seasOf a) seriesFun (up_charge_length (a / up_spins))‖ ^ 2 := by
    split_ifs with ha
    --> ha : a < up_dipoles
    --> ⊢ (up_det a - up_det_error a) ^ 2 ≤ ‖ownDet (seasOf a) seriesFun (up_charge_length (a / up_spins))‖ ^ 2
    · rw [up_charge_length_shell (lt_up_dipoles.1 ha)]
      --> ⊢ (up_det a - up_det_error a) ^ 2 ≤ ‖ownDet (seasOf a) seriesFun (up_length (a / up_spins))‖ ^ 2
      exact pow_le_pow_left₀ (sub_pos.2 (H.det a ha)).le (H.le_norm_ownDet ha) 2
    --> ha : ¬a < up_dipoles  ⊢ 0 ≤ ‖ownDet (seasOf a) seriesFun (up_charge_length (a / up_spins))‖ ^ 2
    · exact sq_nonneg _
  have spread (t) := sqrt_le_sqrt (sub_le_sub_left (low t) 1)
  --> spread : ∀ (t : ℕ), √(1 - ‖ownDet (seasOf t) seriesFun (up_charge_length (t / up_spins))‖ ^ 2) ≤ √(1 - if t < up_dipoles then (up_det t - up_det_error t) ^ 2 else 0)
  simp only [up_dipole_slope, ne, ne', ite_false]
  --> ⊢ … ≤ 4 * π * (up_charge_slope (a / up_spins) 1 * √(1 - if a < up_dipoles then (up_det a - up_det_error a) ^ 2 else 0) * (up_charge_slope (b / up_spins) 1 * √(1 - if b < up_dipoles then (up_det b - up_det_error b) ^ 2 else 0)))
  exact ((hΓ.hasEnergy (H.isCharge _).bdd (H.isCharge _).bdd _ _).norm_le
    ((H.isPairState.factors_coherent spin _ _).mono
      (mul_le_mul (spread a) (spread b) (sqrt_nonneg _) (sqrt_nonneg _)))
    (H.isSampled ht ne).isNeutral (H.isSampled hu ne').isNeutral).trans_eq (by ring)

/-- The bound on `offGrid`, with the true entries. -/
theorem coherent_le : (H.offGrid anyEntry).re ≤ up_coherent := by
  refine (sub_le_iff_le_add'.1 ?_).trans (add_le_add H.model_le le_rfl)
  --> ⊢ (H.offGrid anyEntry).re - (H.offGrid modelEntry).re ≤ up_weights_loss
  simp only [offGrid, ← Complex.sub_re, ← sum_sub_distrib, sub_sub_sub_cancel_right, ← sub_mul]
  --> ⊢ (∑ x ∈ range up_charges, ∑ x_1 ∈ range up_charges, ∑ x_2 ∈ range up_spin_pairs, (anyEntry (up_first x x_2) * anyEntry (up_second x_1 x_2) - modelEntry (up_first x x_2) * modelEntry (up_second x_1 x_2)) * ⋯.energy (coherent (seasOf (up_first x x_2)) seriesFun (x_2 % 2)) x x_1).re ≤ up_weights_loss
  refine (Complex.re_le_norm _).trans (norm_sum_le_of_le _ fun t ht =>
    norm_sum_le_of_le _ fun u hu => norm_sum_le_of_le _ fun p hp =>
      norm_mul_le_of_le ?_
        (H.norm_energy_le (mem_range.1 ht) (mem_range.1 hu) (pair_spec (mem_range.1 hp) t u)))
  --> t : ℕ;  ht : t ∈ range up_charges;  u : ℕ;  hu : u ∈ range up_charges;  p : ℕ
  --> hp : p ∈ range up_spin_pairs
  --> ⊢ ‖anyEntry (up_first t p) * anyEntry (up_second u p) - modelEntry (up_first t p) * modelEntry (up_second u p)‖ ≤ up_weight_error (up_first t p) * up_any_entry (up_second u p) + (up_any_entry (up_first t p) + up_weight_error (up_first t p)) * up_weight_error (up_second u p)
  have e := H.norm_sub_modelEntry
  --> e : ∀ (t : ℕ), ‖anyEntry t - modelEntry t‖ ≤ up_weight_error t
  exact le_of_eq_of_le (congrArg _ (by ring))
    (norm_add_le_of_le (norm_mul_le_of_le (e _) (H.norm_entry_le _))
      (norm_mul_le_of_le (norm_sub_le_of_le (H.norm_entry_le _) (e _)) (e _)))

/-- **All of the Coulomb energy that needs no grid.** -/
theorem energy_le :
    (∑ t ∈ range up_charges, ∑ u ∈ range up_charges,
          (H.energy (connected seriesFun) t u - H.residualEnergy t u) +
        ∑ b ∈ range (up_shells + 1), up_orderings up_shells b * H.residualEnergy up_shells b).re ≤
      up_free_exchange + up_three_point + up_coherent := by
  have P := H.isPairState
  --> P : IsPairState seriesFun
  rw [add_comm]
  --> ⊢ (… + ∑ t ∈ range up_charges, ∑ u ∈ range up_charges, (⋯.energy (connected seriesFun) t u - ⋯.residualEnergy t u)).re ≤ …
  refine add_le_add H.points_le (le_of_eq_of_le
    (congrArg _ (sum_congr rfl fun t _ => sum_congr rfl fun u _ => ?_)) H.coherent_le)
  --> t : ℕ;  x✝¹ : t ∈ range up_charges;  u : ℕ;  x✝ : u ∈ range up_charges
  --> ⊢ ⋯.energy (connected seriesFun) t u - ⋯.residualEnergy t u = ∑ p ∈ range up_spin_pairs, (anyEntry (up_first t p) * anyEntry (up_second u p) * ⋯.energy (coherent (seasOf (up_first t p)) seriesFun (p % 2)) t u - ↑(up_several_weight (up_first t p) (up_second u p)) * ⋯.energy (severalOf (up_first t p) (up_second u p) (p % 2)) t u)
  have sub {f g} := coupling_sub (f := f) (g := g) (H.isCharge t).bdd (H.isCharge u).bdd
  --> sub : ∀ {f g : Space × Space → Space → ℂ}, IsFamily f → IsFamily g → (coupling (⋯.charge t) (⋯.charge u) fun p r => f p r - g p r) = coupling (⋯.charge t) (⋯.charge u) f - coupling (⋯.charge t) (⋯.charge u) g
  have one (a p d d' c) :=
    ((P.isCorrelation_coherent (seasOf a) (Nat.mod_lt p two_pos)).shells d d').mul (.const c)
  --> one : ∀ (a p : ℕ) (d d' : ℝ) (c : ℂ), IsFamily fun x r => c * onShells (coherent (seasOf a) seriesFun (p % 2)) d d' x r
  have more (a b p d d' c) := (IsCorrelation.shells (Γ := severalOf a b _)
    (P.isCorrelation_several _ _ _ (Nat.mod_lt p two_pos)) d d').mul (.const c)
  --> more : ∀ (a b p : ℕ) (d d' : ℝ) (c : ℂ), IsFamily fun x r => c * onShells (severalOf a b (p % 2)) d d' x r
  simp only [ChargeChecks.energy, WindowChecks.residualEnergy, ← coupling_mul,
    ← sub (one ..) (more ..)]
  rw [← sub (P.isCorrelation_connected.shells _ _) (H.isFamily t u),
    ← coupling_sum (H.isCharge t).bdd (H.isCharge u).bdd fun _ => (one ..).sub (more ..)]
  simp only [chargeResidual, onShells, reduced, spinReduced, connected, seasOf_first,
    ← sum_sub_distrib, sub_add_eq_sub_sub, sub_sub_cancel]

end CoherentChecks

end Jellium.TwoSided

end Jellium.Upper.TwoSided.Coherent.Energy

/-!
----------------------------------------------------------------------------------------------------
# Chapter 13. The kinetic energy

It consists of the effect of the move on the feedback, the variance of the forces in the free sea,
and the meter's noise.

The feedback acts at a *spot*, to which the multiplier moves both ends of a dipole. We interpolate
between lengths that we call *pegs*. A *ripple* is the radial factor of a Zernike orbital.

* `Kinetic.Insertion`: The moments of the feedback, as entire functions
* `Kinetic.Cauchy`: The moments of the feedback in a strip
* `Kinetic.Variance`: Wick's theorem for a weak kick
* `Kinetic.Schwarz`: The moments of the feedback for real ends
* `Kinetic.Truncation`: Replacing the sea by a part of it
* `Kinetic.Spherical`: Spherical waves in the sea
* `Kinetic.RadialField`: A radial vector field in the sea
* `Kinetic.Tame`: Radial integrals of ripples and Laguerre series
* `Kinetic.Accuracy`: The sums of `Spheres.py` agree with the integrals of `RadialField.lean`
* `Kinetic.Forces`: The variance of a force
* `Kinetic.Static`: What the spherical calculation proves
* `Kinetic.Fit`: Bounds on the real axis
* `Kinetic.Integrand`: The kinetic energy of the feedback, as an integral over triangles
* `Kinetic.Mesh`: A product rule for the triangles
* `Exchange.Ball`: Fields on the ball of the grid
* `Exchange.Lobe`: Lobes
* `Exchange.Schwinger`: The exchange term as a bilinear form
* `Exchange.Matrix`: The exchange term between lobes
* `Exchange.Misfit`: What the lobes miss of the force
* `Kinetic.Balls`: How the numerics denote complex balls, derivatives and points
* `Exchange.Term`: The exchange term of the kinetic energy
* `Kinetic.Pulls`: The feedback of the densities around a dipole
* `Kinetic.Enclosure`: The moments of the feedback for a solved dipole
* `Kinetic.Lines`: From the fine lengths to the solved ones
* `Kinetic.Total`: The kinetic energy of the metered kick
-/

section Jellium.Upper.TwoSided.Kinetic.Insertion

/-!
# The moments of the feedback, as entire functions

The density matrix with a power of the feedback inserted is entire in the ends of the dipole, and in
the point where the feedback acts. The first moment is linear in the field and the second is
quadratic, so they turn like a vector and a tensor.

The results are `HasSeries.differentiable_jetMoment` and `HasSeries.jetMoment_motion`.
-/

open MeasureTheory Filter Topology Jellium.Math Jellium.Kick Jellium.Growth Jellium.Meter
open Jellium.Dipoles (bySpins RigidMotion upAndDown)
open Complex (I exp)
open scoped Shortcuts ComplexConjugate RealInnerProductSpace

namespace Jellium.TwoSided.Kinetic

/-- The series that we use have positive widths, and valid cells. -/
def HasSeries : Prop := ∀ s < 9, HasCells s

/-- The derivatives of `complexSeries s` for `c = i`, and those of its conjugate for `c = -i`. -/
noncomputable def jets (s : ℕ) (c : ℂ) (o : Op) (p : ComplexPoint) : ℂ :=
  jet s o p + c * jet (s + 1) o p

/-- The normalised density matrix of the electrons that see the seas `kF`, with `exp (m + ∑ⱼ f(xⱼ))`
inserted. -/
noncomputable def insertion (kF : ℕ → Fermi) (A : ComplexEnds) (m : ℂ) (f : Space → ℂ) : ℂ :=
  exp (-complexNoise (series 2).extend A A / 2) *
    (exp m * (complexMoment (kF 0) (fun t => complexKick (series 0).extend A t * exp (f t)) A *
      seaDet (kF 1) fun t => complexKick (series 1).extend A t * exp (f t))) / ν

/-- The normalised `fieldMoment`. -/
noncomputable def realMoment (kF : ℕ → Fermi) (j : ℕ) (ℓ : Space → ℂ) (A : Dipole) : ℂ :=
  iteratedDeriv j (fun z =>
    insertion kF (ofDipole A) (z * (ℓ A.1 + conj (ℓ A.2))) fun t => z * (ℓ t + conj (ℓ t))) 0

/-- Moment `j` of the derivative `o` of the feedback at the point `p`, for a complex dipole. Series
4 and 5 are the two parts of `L`. -/
noncomputable def spinMoment (kF : ℕ → Fermi) (j : ℕ) (o : Op) (A : ComplexEnds)
    (p : ComplexPoint) : ℂ :=
  iteratedDeriv j (fun z => insertion kF A (z * (jets 4 I o (p - A.1) + jets 4 (-I) o (p - A.2)))
    fun t => z * (2 * jet 4 o (p - ofSpace t))) 0

/-- The mean of `spinMoment` over the electrons. -/
noncomputable def jetMoment (j : ℕ) (o : Op) (A : ComplexEnds) (p : ComplexPoint) : ℂ :=
  spinMean (spinMoment · j o A p)

variable {E : Type} [NormedAddCommGroup E] [NormedSpace ℂ E] [FiniteDimensional ℂ E]
  {kF : ℕ → Fermi} {ℓ : Space → ℂ} {s j : ℕ} {c : ℂ} {o : Op}

/-- An entire function of three variables has an entire gradient. -/
theorem exists_gradient {G : ComplexPoint → ℂ} (h : Differentiable ℂ G) :
    ∃ G' : Fin 3 → ComplexPoint → ℂ, (∀ i, Differentiable ℂ (G' i)) ∧
      ∀ v (z : ℂ), HasDerivAt (fun z : ℂ => G (z • v)) (∑ i, v i * G' i (z • v)) z := by
  refine ⟨_, fun i => differentiable_iteratedDeriv
    (F := fun p z => G (p + z • fun k => if i = k then 1 else 0)) (by fun_prop) 1, fun v z =>
      ((h _).hasFDerivAt.comp_hasDerivAt z ((hasDerivAt_id' z).smul_const v)).congr_deriv ?_⟩
  --> v : ComplexPoint;  z : ℂ
  --> ⊢ (fderiv ℂ G (z • v)) (1 • v) = ∑ i, v i * iteratedDeriv 1 (fun z_1 => G (z • v + z_1 • fun k => if i = k then 1 else 0)) 0
  simp only [one_smul, iteratedDeriv_one, ← lineDeriv.eq_1, (h _).lineDeriv_eq_fderiv]
  --> ⊢ (fderiv ℂ G (z • v)) v = ∑ x, v x * (fderiv ℂ G (z • v)) fun k => if x = k then 1 else 0
  exact (fderiv ℂ G (z • v)).pi_apply_eq_sum_univ v

@[fun_prop] theorem differentiable_jets : Differentiable ℂ (jets s c o) := by unfold jets; /-> ⊢ Differentiable ℂ fun p => jet s o p + c * jet (s + 1) o p -/ fun_prop

theorem conj_jets (x : Space) : conj (jets s I o (ofSpace x)) = jets s (-I) o (ofSpace x) := by
  simp only [jets, map_add, map_mul, conj_jet, Complex.conj_I]

theorem jets_axis (k : Fin 3) (x : Space) :
    jets s c (.axis k) (ofSpace x) =
      x k * (2 * ((derived 1 s).eval x + c * (derived 1 (s + 1)).eval x)) := by
  push_cast [jets, jet_ofSpace]; /-> ⊢ 2 * ↑(x.ofLp k) * ↑((derived 1 s).eval x) + c * (2 * ↑(x.ofLp k) * ↑((derived 1 (s + 1)).eval x)) = … -/ ring

theorem jets_congr {x y : Space} (h : ‖x‖ = ‖y‖) :
    jets s c .one (ofSpace x) = jets s c .one (ofSpace y) ∧
    jets s c .laplace (ofSpace x) = jets s c .laplace (ofSpace y) := by
  simp only [jets, jet_ofSpace, TwoSided.Radial.eval, h, and_self]

theorem jetMoment_ofSpace (A : Dipole) (y : Space) :
    jetMoment j o (ofDipole A) (ofSpace y) =
      spinMean (realMoment · j (fun t => jets 4 I o (ofSpace (y - t))) A) := by
  have e (p) : jets 4 I o p + jets 4 (-I) o p = 2 * jet 4 o p := by simp only [jets]; /-> ⊢ jet 4 o p + I * jet (4 + 1) o p + (jet 4 o p + -I * jet (4 + 1) o p) = 2 * jet 4 o p -/ ring
  simp only [jetMoment, spinMoment, realMoment, conj_jets, e, ofDipole, ← ofSpace_sub]

omit [FiniteDimensional ℂ E] in
/-- A source term is entire in its strength. -/
theorem isEntireField_source (h : IsSchwartz ℓ) {z : E → ℂ} (hz : Differentiable ℂ z) :
    IsEntireField fun x t => z x * (ℓ t + conj (ℓ t)) := by
  have hs := h.add h.conjugate
  --> hs : IsSchwartz fun x => ℓ x + (starRingEnd ℂ) (ℓ x)
  simpa only [mul_comm] using
    (IsEntireField.const hs.continuous.measurable hs.integrable hs.bounded.choose_spec).mul hz

namespace HasSeries

variable (H : HasSeries)
include H

theorem continues (s : ℕ) (hs : s < 9 := by decide) : Continues (series s).extend (series s).eval :=
  (series s).continues (H s hs).width

/-- The derivatives of a complex series, in closed form. -/
theorem act_complexSeries (s : ℕ) (o : Op) (hs : s < 8 := by decide) :
    IsSchwartz (jets s I o <| ofSpace ·) ∧ o.act (complexSeries s) = (jets s I o <| ofSpace ·) := by
  have a := (H s (by omega)).width
  --> a : 0 < Numerics.up_series_width s
  have b := (H (s + 1) (by omega)).width
  --> b : 0 < Numerics.up_series_width (s + 1)
  refine (and_iff_right_of_imp (· ▸
      o.isSchwartz (((series s).isSchwartz a).add (((series _).isSchwartz b).const_mul I)))).2 <|
    (o.act_add_mul ((series s).isSchwartz a) ((series _).isSchwartz b) I).trans ?_
  --> ⊢ (fun x => o.act (fun x => ↑((series s).eval x)) x + I * o.act (fun x => ↑((series (s + 1)).eval x)) x) = fun x => jets s I o (ofSpace x)
  rw [act_series o a, act_series o b]; /-> ⊢ (fun x => (fun x => jet s o (ofSpace x)) x + I * (fun x => jet (s + 1) o (ofSpace x)) x) = fun x => jets s I o (ofSpace x) -/ rfl

theorem isSchwartz_shift (o : Op) (y : Space) :
    IsSchwartz fun t => jets 4 I o (ofSpace (y - t)) := by
  obtain ⟨g, h⟩ := (H.act_complexSeries 4 o).1.comp_add y
  --> g : SchwartzMap Space ℂ;  h : ⇑g = fun x => jets 4 I o (ofSpace (x + y))
  exact ⟨g.compCLMOfContinuousLinearEquiv ℝ (.neg ℝ), funext fun t => by simp [h, neg_add_eq_sub]⟩

omit [FiniteDimensional ℂ E] in
/-- The kick of a complex dipole with a source is an entire family. -/
theorem isEntireField_kick {A : E → ComplexEnds} {f : E → Space → ℂ} (hA : Differentiable ℂ A)
    (hf : IsEntireField f) (s : ℕ) (hs : s < 9 := by decide) :
    IsEntireField fun x t => complexKick (series s).extend (A x) t * exp (f x t) - 1 := by
  simpa only [Complex.exp_add, complexKick] using
    (((H.continues s hs).exponent hA).add hf).exp_sub_one

theorem differentiable_insertion {A : E → ComplexEnds} {m : E → ℂ} {f : E → Space → ℂ}
    (hf : IsEntireField f) (hA : Differentiable ℂ A) (hm : Differentiable ℂ m) :
    Differentiable ℂ fun x => insertion kF (A x) (m x) (f x) := by
  refine .mul_const
    (.fun_mul ?_ (hm.cexp.mul ((differentiable_complexMoment (H.isEntireField_kick hA hf 0) hA).mul
      (differentiable_seaDet (H.isEntireField_kick hA hf 1))))) _
  --> ⊢ Differentiable ℂ fun x => exp (-complexNoise (series 2).extend (A x) (A x) / 2)
  unfold complexNoise; /-> ⊢ Differentiable ℂ fun x => exp (-((series 2).extend ((A x).1 - (A x).1) - (series 2).extend ((A x).1 - (A x).2) - (series 2).extend ((A x).2 - (A x).1) + (series 2).extend ((A x).2 - (A x).2)) / 2) -/ fun_prop

omit [FiniteDimensional ℂ E] in
theorem isEntireField_feedback {p : E → ComplexPoint} {z : E → ℂ} (hp : Differentiable ℂ p)
    (hz : Differentiable ℂ z) : IsEntireField fun x t => z x * (2 * jet 4 o (p x - ofSpace t)) := by
  simpa only [mul_comm (jet ..), mul_assoc] using
    ((isEntireField_jet o (H 4 (by decide))).comp hp).mul (hz.mul_const 2)

theorem differentiable_jetMoment {A : E → ComplexEnds} {p : E → ComplexPoint}
    (hA : Differentiable ℂ A) (hp : Differentiable ℂ p) :
    Differentiable ℂ fun x => jetMoment j o (A x) (p x) :=
  .const_mul (.fun_sum fun _ _ => differentiable_iteratedDeriv
    (H.differentiable_insertion (H.isEntireField_feedback (by fun_prop) (by fun_prop)) (by fun_prop)
      (by fun_prop)) j) _

theorem insertion_ofDipole (A : Dipole) (m : ℂ) (f : Space → ℂ) :
    insertion kF (ofDipole A) m f =
      Real.exp (-Kick.noise (series 2).eval A A / 2) * (exp m *
        (seaMoment (kF 0) (fun t => dipoleKick (series 0).eval A t * exp (f t)) ![A.1] ![A.2] *
          seaDet (kF 1) fun t => dipoleKick (series 1).eval A t * exp (f t))) / ν := by
  simp [insertion, (H.continues 0).kick_ofDipole, (H.continues 1).kick_ofDipole,
    (H.continues 2).noise_ofDipole, complexMoment_ofDipole]

/-- These are the moments of the metered state, if we call the electron's spin up. -/
theorem fieldMoment_eq (A : Dipole) :
    fieldMoment (upAndDown kF) (bySpins fun s => (series s).eval) (series 2).eval true j ℓ A =
      ν * realMoment kF j ℓ A := by
  simp only [realMoment, H.insertion_ofDipole, iteratedDeriv_div_const,
    iteratedDeriv_const_mul_field, mul_div_cancel₀ _ (Complex.ofReal_ne_zero.2 ν_pos.ne')]
  --> ⊢ … = ↑(Real.exp (-noise (series 2).eval A A / 2)) * iteratedDeriv j (fun x => exp (x * (ℓ A.1 + (starRingEnd ℂ) (ℓ A.2))) * (seaMoment (↑(kF 0)) (fun t => dipoleKick (series 0).eval A t * exp (x * (ℓ t + (starRingEnd ℂ) (ℓ t)))) ![A.1] ![A.2] * seaDet ↑(kF 1) fun t => dipoleKick (series 1).eval A t * exp (x * (ℓ t + (starRingEnd ℂ) (ℓ t))))) 0
  rfl

/-- The sea is uniform and isotropic, so moving the dipole is the same as moving the field back. -/
theorem realMoment_motion (h : IsSchwartz ℓ) (g : RigidMotion) (A : Dipole) :
    realMoment kF j ℓ (g A.1, g A.2) = realMoment kF j (ℓ <| g ·) A := by
  refine congrArg (iteratedDeriv j · 0) (funext fun z => ?_)
  --> z : ℂ
  --> ⊢ (insertion kF (ofDipole (g A.1, g A.2)) (z * (ℓ (g A.1, g A.2).1 + (starRingEnd ℂ) (ℓ (g A.1, g A.2).2))) fun t => z * (ℓ t + (starRingEnd ℂ) (ℓ t))) = insertion kF (ofDipole A) (z * ((fun x => ℓ (g x)) A.1 + (starRingEnd ℂ) ((fun x => ℓ (g x)) A.2))) fun t => z * ((fun x => ℓ (g x)) t + (starRingEnd ℂ) ((fun x => ℓ (g x)) t))
  have e (s x y) : (series s).eval (g x - g y) = (series s).eval (x - y) :=
    (series s).eval_congr (by simp only [← dist_eq_norm, g.dist_map])
  have key (s) (hs : s < 9) (k) := seaMoment_comp_motion (kF := kF s) g (k := k)
    ((H.isEntireField_kick (differentiable_const (ofDipole (g A.1, g A.2)))
      (isEntireField_source h differentiable_id) s hs).integrable z)
  --> key : ∀ s < 9, ∀ (k : ℕ) (x y : Fin k → Space), seaMoment (↑(kF s)) (fun x => complexKick (series s).extend (ofDipole (g A.1, g A.2)) (g x) * exp (id z * (ℓ (g x) + (starRingEnd ℂ) (ℓ (g x))))) x y = seaMoment (↑(kF s)) (fun x => complexKick (series s).extend (ofDipole (g A.1, g A.2)) x * exp (id z * (ℓ x + (starRingEnd ℂ) (ℓ x)))) (fun x_1 => g (x x_1)) fun x => g (y x)
  simp +contextual only [fun s hs => (H.continues s hs).kick_ofDipole, dipoleKick, e, id] at key
  --> key : ∀ s < 9, ∀ (k : ℕ) (x y : Fin k → Space), seaMoment (↑(kF s)) (fun x => cis ((series s).eval (x - A.1) - (series s).eval (x - A.2)) * exp (z * …)) x y = seaMoment (↑(kF s)) (fun x => cis ((series s).eval (x - g A.1) - (series s).eval (x - g A.2)) * exp (z * (ℓ x + (starRingEnd ℂ) (ℓ x)))) (fun x_1 => g (x x_1)) fun x => g (y x)
  simp +decide only [H.insertion_ofDipole, seaDet, dipoleKick, key, Kick.noise, e,
    Matrix.vec_single_eq_const, Matrix.empty_eq fun _ => g _]

/-- The first moment is linear in the field, and the second is quadratic. -/
theorem realMoment_sum {ℓ : Fin 3 → Space → ℂ} (h : ∀ i, IsSchwartz (ℓ i)) (A : Dipole) :
    ∃ b : Fin 3 → Fin 3 → ℂ, ∀ v : Fin 3 → ℝ,
      realMoment kF 1 (∑ i, v i * ℓ i ·) A = ∑ i, v i * realMoment kF 1 (ℓ i) A ∧
      realMoment kF 2 (∑ i, v i * ℓ i ·) A = ∑ i, v i * ∑ k, v k * b i k := by
  -- Give each field a source. The moments then come from the gradient and the Hessian of an entire
  -- function of three variables.
  have f (i) := isEntireField_source (h i) (z := fun p : ComplexPoint => p i) (by fun_prop)
  --> f : ∀ (i : Fin 3), IsEntireField fun x t => x i * (ℓ i t + (starRingEnd ℂ) (ℓ i t))
  obtain ⟨G, hG, d⟩ := exists_gradient (H.differentiable_insertion (kF := kF)
    (m := fun p : ComplexPoint => ∑ i, p i * (ℓ i A.1 + conj (ℓ i A.2)))
    (((f 0).add (f 1)).add (f 2)) (differentiable_const (ofDipole A)) (by fun_prop))
  --> G : Fin 3 → ComplexPoint → ℂ;  hG : ∀ (i : Fin 3), Differentiable ℂ (G i)
  --> d : ∀ (v : ComplexPoint) (z : ℂ), HasDerivAt (fun z => insertion kF (ofDipole A) (∑ i, (z • v) i * (ℓ i A.1 + (starRingEnd ℂ) (ℓ i A.2))) fun t => (z • v) 0 * (ℓ 0 t + (starRingEnd ℂ) (ℓ 0 t)) + (z • v) 1 * (ℓ 1 t + (starRingEnd ℂ) (ℓ 1 t)) + (z • v) 2 * (ℓ 2 t + (starRingEnd ℂ) (ℓ 2 t))) (∑ i, v i * G i (z • v)) z
  choose G' _ d' using fun i => exists_gradient (hG i)
  --> G' : Fin 3 → Fin 3 → ComplexPoint → ℂ;  h✝ : ∀ (i i_1 : Fin 3), Differentiable ℂ (G' i i_1)
  --> d' : ∀ (i : Fin 3) (v : ComplexPoint) (z : ℂ), HasDerivAt (fun z => G i (z • v)) (∑ i_1, v i_1 * G' i i_1 (z • v)) z
  have e (j) (v : Fin 3 → ℝ) : realMoment kF (j + 1) (∑ i, v i * ℓ i ·) A =
      iteratedDeriv j (fun z : ℂ => ∑ i, v i * G i (z • fun k => (v k : ℂ))) 0 := by
    rw [realMoment, iteratedDeriv_succ', ← funext fun z => (d (v ·) z).deriv]
    refine congrArg (iteratedDeriv j <| deriv · )
      (funext fun z => congrArg₂ _ ?_ (funext fun t => ?_)) |> (congrFun · 0)
    --> z : ℂ
    --> ⊢ z * (∑ i, ↑(v i) * ℓ i A.1 + (starRingEnd ℂ) (∑ i, ↑(v i) * ℓ i A.2)) = ∑ i, (z • fun x => ↑(v x)) i * (ℓ i A.1 + (starRingEnd ℂ) (ℓ i A.2))
    all_goals simp [Fin.sum_univ_three]; ring
  have e₁ (i) : realMoment kF 1 (ℓ i) A = G i 0 := by
    simpa [apply_ite Complex.ofReal] using e 0 (if · = i then 1 else 0)
  refine ⟨(G' · · 0), fun v => ⟨by simp [e, e₁], ?_⟩⟩
  --> v : Fin 3 → ℝ
  --> ⊢ realMoment kF 2 (fun x => ∑ i, ↑(v i) * ℓ i x) A = ∑ i, ↑(v i) * ∑ k, ↑(v k) * (fun x1 x2 => G' x1 x2 0) i k
  rw [e, iteratedDeriv_one, (HasDerivAt.fun_sum fun i _ => (d' i (v ·) 0).const_mul _).deriv,
    zero_smul]

/-- The scalar combinations of the moments are invariant under rigid motions. -/
theorem jetMoment_motion (g : RigidMotion) (A : Dipole) (y : Space) :
    let M (j o) := jetMoment j o (ofDipole A) (ofSpace y)
    let M' (j o) := jetMoment j o (ofDipole (g A.1, g A.2)) (ofSpace (g y))
    M' 1 .laplace = M 1 .laplace ∧ ∑ k, M' 2 (.axis k) = ∑ k, M 2 (.axis k) ∧
    ∀ v : Space, ∑ k, g.linearIsometryEquiv v k * M' 1 (.axis k) = ∑ k, v k * M 1 (.axis k) := by
  simp only [jetMoment_ofSpace, H.realMoment_motion (H.isSchwartz_shift ..), Dipoles.motion_sub,
    g.symm_apply_apply, mul_spinMean, sum_spinMean]
  generalize g.linearIsometryEquiv = U
  --> U : Space ≃ₗᵢ[ℝ] Space  ⊢ (long)
  choose b h using fun kF => H.realMoment_sum (kF := kF) (fun i => H.isSchwartz_shift (.axis i) y) A
  -- The components of the force turn like a vector, so a scalar product and a trace don't change.
  --> b : (ℕ → Fermi) → Fin 3 → Fin 3 → ℂ
  --> h : ∀ (kF : ℕ → Fermi) (v : Fin 3 → ℝ), realMoment kF 1 (fun x => ∑ i, ↑(v i) * jets 4 I (Op.axis i) (ofSpace (y - x))) A = ∑ i, ↑(v i) * realMoment kF 1 (fun t => jets 4 I (Op.axis i) (ofSpace (y - t))) A ∧ realMoment kF 2 (fun x => ∑ i, ↑(v i) * jets 4 I (Op.axis i) (ofSpace (y - x))) A = ∑ i, ↑(v i) * ∑ k, ↑(v k) * b kF i k
  --> ⊢ (long)
  have turn (U : Space ≃ₗᵢ[ℝ] Space) (k x) : jets 4 I (.axis k) (ofSpace (U x)) =
      ∑ i, U (.single i 1) k * jets 4 I (.axis i) (ofSpace x) := by
    simp only [jets_axis, TwoSided.Radial.eval, U.norm_map, ← mul_assoc, ← Finset.sum_mul]
    --> ⊢ ↑((U x).ofLp k) * 2 * (↑((derived 1 4).ofSq (↑‖x‖ ^ 2)).re + I * ↑((derived 1 (4 + 1)).ofSq (↑‖x‖ ^ 2)).re) = (∑ i, … * ↑(x.ofLp i)) * 2 * (↑((derived 1 4).ofSq (↑‖x‖ ^ 2)).re + I * ↑((derived 1 (4 + 1)).ofSq (↑‖x‖ ^ 2)).re)
    conv_lhs => enter [1, 1]; rw [← (EuclideanSpace.basisFun _ ℝ).sum_repr x]
    --> ⊢ ↑((U (∑ i, ((EuclideanSpace.basisFun (Fin 3) ℝ).repr x).ofLp i • (EuclideanSpace.basisFun (Fin 3) ℝ) i)).ofLp k) * 2 * … = …
    simp [mul_comm]
  have orth (v i) (c : ℂ) : ∑ k, U v k * (U (.single i 1) k * c) = v i * c := by
    simp only [← mul_assoc, ← Finset.sum_mul]
    --> ⊢ (∑ i_1, ↑((U v).ofLp i_1) * ↑((U (EuclideanSpace.single i 1)).ofLp i_1)) * c = ↑(v.ofLp i) * c
    exact congrArg (· * c) (mod_cast (U.inner_map_map (.single i 1) v).trans
      (by simp [EuclideanSpace.inner_single_left]))
  have sq (kF k) : realMoment kF 2 (fun t => jets 4 I (.axis k) (ofSpace (y - t))) A =
      b kF k k := by
    simpa [apply_ite Complex.ofReal] using (h kF (if · = k then 1 else 0)).2
  simp only [(jets_congr (U.norm_map _)).2, turn U, h, sq, Finset.mul_sum, true_and]
  refine ⟨congrArg _ (funext fun _ => Finset.sum_comm.trans (Finset.sum_congr rfl fun i _ => ?_)),
      fun v => congrArg _ (funext fun _ => ?_)⟩ <;>
    rw [Finset.sum_comm] <;> simp [orth, apply_ite Complex.ofReal]

end HasSeries

end Jellium.TwoSided.Kinetic

end Jellium.Upper.TwoSided.Kinetic.Insertion

section Jellium.Upper.TwoSided.Kinetic.Cauchy

/-!
# The moments of the feedback in a strip

One weighted norm of its transform bounds the feedback at all complex points. As it has mean zero,
a source for it costs the determinant only at second order. Cauchy's estimate then gives the
moments.

This file reads `Heights.py`, and its result is `HeightChecks.norm_jetMoment_le`.
-/

open MeasureTheory Real Numerics Jellium.Math Jellium.Kick Jellium.Growth
open Complex (I)
open scoped Shortcuts ComplexConjugate RealInnerProductSpace

namespace Jellium.TwoSided.Kinetic

/-- The assertions of `Onions.py` and `Heights.py`, with what we know of the series. -/
structure HeightChecks : Prop where
  cells : HasSeries
  /-- The noise of the meter has a nonnegative transform. -/
  positive : ∀ k, 0 ≤ (series 2).dual.eval k
  band : 1 < up_band_step * up_band_count
  strip : 0 < up_end_strip
  share : up_end_share ∈ Set.Ioo 0 1
  weight : 0 < up_band_weight
  fits : ∀ s < 2, up_end_row < up_cell_rows s ∧ up_band_weight < up_series_width (4 + s) ^ 2 / 4 ∧
    up_end_strip ≤ (up_end_row + 1) * up_cell_step s

variable {s j : ℕ} {o : Op} {p : ComplexPoint} {A : ComplexEnds} {a n τ : ℝ}

/-- The Fourier transform of a derivative of a series. -/
theorem hat_jet (H : HasCells s) (o : Op) :
    IsSchwartz (jet s o <| ofSpace ·) ∧
    hat (jet s o <| ofSpace ·) = fun k => o.symbol k * (series s).dual.eval k := by
  have hs := (series s).isSchwartz H.width
  --> hs : IsSchwartz fun x => ↑((series s).eval x)
  rw [← act_series o H.width]
  --> ⊢ IsSchwartz (o.act fun x => ↑((series s).eval x)) ∧ hat (o.act fun x => ↑((series s).eval x)) = …
  exact ⟨o.isSchwartz hs, funext fun k => by rw [o.hat_act hs, (series s).hat_eval H.width]⟩

/-- A derivative has the integral 0, even after a complex shift. -/
theorem integral_jet (H : HasCells s) (ho : o ≠ .one) : ∀ p, ∫ t, jet s o (p - ofSpace t) = 0 :=
  eq_of_ofSpace (isEntireField_jet o H).differentiable_integral (differentiable_const 0) fun y => by
    --> ⊢ ∫ (t : Space), jet s o (ofSpace y - ofSpace t) = 0
    simp only [← ofSpace_sub, integral_sub_left_eq_self (jet s o <| ofSpace ·)]
    --> ⊢ ∫ (x : Space), jet s o (ofSpace x) ∂volume = 0
    refine .trans (by simp [hat, fourierWave]) (congr($((hat_jet H o).2) 0).trans ?_)
    --> ⊢ (fun k => o.symbol k * ↑((series s).dual.eval k)) 0 = 0
    cases o <;> simp [Op.symbol] at ho ⊢

/-- A damped wave with a complex position is a shifted Gaussian. -/
theorem norm_damped_wave (ha : 0 < a) (p : ComplexPoint) (k : Space) :
    ‖gaussian a k * Complex.exp ((ofSpace k).dot p * I)‖ =
      exp (‖p.im‖ ^ 2 / (4 * a)) * gaussian a (k + (2 * a)⁻¹ • p.im) := by
  rw [norm_mul, norm_gaussian, Complex.norm_exp, Complex.mul_I_re, ComplexPoint.ofSpace_dot,
    ← Complex.mk_eq_add_mul_I, gaussian, gaussian, ← exp_add, ← exp_add, norm_add_sq_real,
    inner_smul_right, norm_smul, mul_pow, norm_eq_abs, sq_abs]
  --> ⊢ rexp (-a * ‖k‖ ^ 2 + -{ re := ⟪k, p.re⟫, im := ⟪k, p.im⟫ }.im) = rexp (‖p.im‖ ^ 2 / (4 * a) + -a * (‖k‖ ^ 2 + 2 * ((2 * a)⁻¹ * ⟪k, p.im⟫) + (2 * a)⁻¹ ^ 2 * ‖p.im‖ ^ 2))
  exact congrArg exp (by field)

/-- The cost of a small field with mean zero. -/
theorem holderCostLe_exp {kF : Fermi} {g : Space → ℂ} (hm : Measurable g) (hi : Integrable g)
    (h₀ : ∫ t, g t = 0) (ha : 0 < a) (h : ∀ t, ‖g t‖ ≤ a) (hn : NormLe volume g n) :
    HolderCostLe kF (fun t => .exp (g t)) 0 a (n ^ 2 / a * ν) := by
  have F := (IsEntireField.const (E := ℂ) hm hi h).exp_sub_one
  --> F : IsEntireField fun x t => Complex.exp (g t) - 1
  have i₁ := hi.re.div_const a
  --> i₁ : Integrable (fun x => RCLike.re (g x) / a) volume
  have i₂ := hn.integrable_sq.div_const (a ^ 2)
  --> i₂ : Integrable (fun x => ‖g x‖ ^ 2 / a ^ 2) volume
  refine ⟨ha.le, F.integrable 0, F.memLp 0, _, 0, traceLe_zero, i₁.fun_add i₂, ?_,
    fun t => ⟨(g t).re / a, by rw [mul_div_cancel₀ _ ha.ne', Complex.norm_exp], ?_⟩⟩
  --> ⊢ (a * ∫ (t : Space), RCLike.re (g t) / a + ‖g t‖ ^ 2 / a ^ 2) * fermiKernel (↑kF) 0 + 0 ≤ n ^ 2 / a * ν
  · rw [integral_add i₁ i₂, integral_div, integral_div, integral_re hi, h₀, map_zero, add_zero]
    --> ⊢ a * (0 / a + (∫ (a : Space), ‖g a‖ ^ 2) / a ^ 2) * fermiKernel (↑kF) 0 ≤ n ^ 2 / a * ν
    exact mul_le_mul (le_of_eq_of_le (by field) (div_le_div_of_nonneg_right hn.integral_le ha.le))
      fermiKernel_zero_le fermiKernel_zero_nonneg (by positivity)
  --> t : Space  ⊢ rexp ((g t).re / a) ≤ 1 + (RCLike.re (g t) / a + ‖g t‖ ^ 2 / a ^ 2)
  · have le : |(g t).re / a| ≤ ‖g t‖ / a := by
      rw [abs_div, abs_of_pos ha]; /-> ⊢ |(g t).re| / a ≤ ‖g t‖ / a -/ exact div_le_div_of_nonneg_right (g t).abs_re_le_norm ha.le
    rw [RCLike.re_to_complex, ← div_pow]
    --> ⊢ rexp ((g t).re / a) ≤ 1 + ((g t).re / a + (‖g t‖ / a) ^ 2)
    linarith [le_of_abs_le (abs_exp_sub_one_sub_id_le (le.trans ((div_le_one ha).2 (h t)))),
      sq_le_sq.2 (le.trans (le_abs_self _))]

/-- A source between two holes is in proportion to the density of their sea. -/
theorem traceLe_sourceOp_filled {kF : Fermi} (h : EndsInStrip τ A) :
    TraceLe (sourceOp kF A) ((kF : ℝ) ^ 3 * holeSize τ) := by
  have le {p : ComplexPoint} (h : ‖p.im‖ ≤ τ) :=
    norm_complexVec_sq_le_mul kF.nonneg ((mul_le_of_le_one_left (norm_nonneg _) kF.le_one).trans h)
  --> le : ∀ {p : ComplexPoint}, ‖p.im‖ ≤ τ → ‖complexVec (↑kF) p‖ ^ 2 ≤ ↑kF ^ 3 * holeSize τ
  refine (traceLe_ketBra _ _).mono ?_
  --> ⊢ ‖complexVec (↑kF) (star A.1)‖ * ‖complexVec (↑kF) A.2‖ ≤ ↑kF ^ 3 * holeSize τ
  linarith [le (p := star A.1) ((norm_neg A.1.im).trans_le h.1), le h.2,
    sq_nonneg (‖complexVec kF (star A.1)‖ - ‖complexVec kF A.2‖)]

namespace HeightChecks

variable (H : HeightChecks) (ho : o ≠ .one)
include H

/-- The growth of the meter's factor in a strip. -/
theorem norm_damping_le (hA : EndsInStrip τ A) :
    ‖Complex.exp (-complexNoise (series 2).extend A A / 2)‖ ≤ exp (2 * up_noise_rise τ) := by
  rw [Complex.norm_exp, exp_le_exp]
  --> ⊢ (-complexNoise (series 2).extend A A / 2).re ≤ 2 * up_noise_rise τ
  have h := (series 2).logDamping_le (H.cells 2 (by decide)).width H.positive hA (σ' := 0)
    (B := ofDipole 0) (by simp [EndsInStrip, ofDipole])
  --> h : (logDamping (series 2).extend A (ofDipole 0)).re ≤ 2 * ((series 2).rise τ + (series 2).rise 0)
  simpa [logDamping, complexNoise, ofDipole, ← up_noise_rise_eq, up_noise_rise] using h

include ho

/-- The weighted norm of its transform bounds a derivative of either part of the feedback in a tube,
both at each point and in `L²`. -/
theorem feedback_le (hp : ‖p.im‖ ≤ τ) (s : ℕ) (hs : s < 2 := by decide) :
    ‖jet (4 + s) o p‖ ≤ up_feedback_top τ ∧
    NormLe volume (fun t => jet (4 + s) o (p - ofSpace t)) (up_feedback_norm τ) := by
  have ha := H.weight
  --> ha : 0 < up_band_weight
  have N := (normLe_dual H.band ha.le (H.fits s hs).2.1 o).mono (b := up_band_norm)
    (by interval_cases s <;> cases o <;> simp [up_band_norm, Op.order] at ho ⊢)
  --> N : NormLe volume (fun k => o.symbol k * (↑((series (4 + s)).dual.eval k) * ↑(rexp (up_band_weight * ‖k‖ ^ 2)))) up_band_norm
  have D := (o.dwindles_symbol one_pos).mul (dwindles_dual one_pos ha.le (H.fits s hs).2.1 2) 1
  --> D : Dwindles 1 1 (2 * rexp 1 * up_dual_height (4 + s) up_band_weight 1 2) fun x => o.symbol x * (↑((series (4 + s)).dual.eval x) * ↑(rexp (up_band_weight * ‖x‖ ^ 2)))
  obtain ⟨S, eS⟩ := hat_jet (H.cells (4 + s) (by omega)) o
  -- Split the transform into a square integrable `G` and a Gaussian, which tames a complex wave.
  --> S : IsSchwartz fun x => jet (4 + s) o (ofSpace x)
  --> eS : (hat fun x => jet (4 + s) o (ofSpace x)) = fun k => o.symbol k * ↑((series (4 + s)).dual.eval k)
  generalize eG : (fun k => o.symbol k * (_ * _)) = G at N D
  --> G : Space → ℂ
  --> eG : (fun k => o.symbol k * (↑((series (4 + s)).dual.eval k) * ↑(rexp (up_band_weight * ‖k‖ ^ 2)))) = G
  --> N : NormLe volume G up_band_norm
  --> D : Dwindles 1 1 (2 * rexp 1 * up_dual_height (4 + s) up_band_weight 1 2) G
  let W (p : ComplexPoint) (k : Space) :=
    gaussian up_band_weight k * Complex.exp ((ofSpace k).dot p * I)
  have cW (p) : Continuous (W p) := by simp only [W, ComplexPoint.ofSpace_dot]; /-> ⊢ Continuous fun k => ↑(gaussian up_band_weight k) * Complex.exp ((↑⟪k, p.re⟫ + ↑⟪k, p.im⟫ * I) * I) -/ fun_prop
  have top (p k) : ‖W p k‖ ≤ _ := (norm_damped_wave ha p k).trans_le
    (mul_le_of_le_one_right (exp_nonneg _) (gaussian_le_one ha.le _))
  --> top : ∀ (p : ComplexPoint) (k : Space), ‖W p k‖ ≤ rexp (‖p.im‖ ^ 2 / (4 * up_band_weight))
  have F : IsEntireField fun p k => G k * W p k := (IsEntireField.const D.1 (D.integrable (by simp))
    fun k => (D.norm_le k).trans (mul_le_of_le_one_right D.nonneg (by simp))).of_le
    (fun p => D.1.mul (cW p).measurable) (fun _ => by simp only [W, ComplexPoint.dot]; /-> x✝ : Space  ⊢ Differentiable ℂ fun x => G x✝ * (↑(gaussian up_band_weight x✝) * Complex.exp ((∑ i, ofSpace x✝ i * x i) * I)) -/ fun_prop)
    (by fun_prop) fun p k => norm_mul_le_of_le le_rfl (top p k)
  -- Fourier's inversion then holds at complex points, since both sides are entire.
  have e := eq_of_ofSpace (differentiable_jet (s := 4 + s) o)
    (F.differentiable_integral.const_mul (((2 * π) ^ 3 : ℝ) : ℂ)⁻¹) fun x => by
      --> x : Space  ⊢ jet (4 + s) o (ofSpace x) = (↑((2 * π) ^ 3))⁻¹ * ∫ (t : Space), G t * W (ofSpace x) t
      rw [eq_inv_mul_iff_mul_eq₀ (by simp), ← neg_neg x, ← S.hat_hat, eS, ← eG]
      --> ⊢ hat (fun k => o.symbol k * ↑((series (4 + s)).dual.eval k)) (-x) = ∫ (t : Space), (fun k => o.symbol k * (↑((series (4 + s)).dual.eval k) * ↑(rexp (up_band_weight * ‖k‖ ^ 2)))) t * W (ofSpace (- -x)) t
      refine congrArg (integral _) (funext fun k => ?_)
      --> k : Space  ⊢ fourierWave (-x) k * … k = … k * W (ofSpace (- -x)) k
      simp [W, fourierWave, ComplexPoint.ofSpace_dot, gaussian, Complex.exp_neg, real_inner_comm x]
      --> ⊢ Complex.exp (↑⟪x, k⟫ * I) * (o.symbol k * ↑((series (4 + s)).dual.eval k)) = o.symbol k * (↑((series (4 + s)).dual.eval k) * Complex.exp (↑up_band_weight * ↑‖k‖ ^ 2)) * ((Complex.exp (↑up_band_weight * ↑‖k‖ ^ 2))⁻¹ * Complex.exp (↑⟪x, k⟫ * I))
      field
  --> e : ∀ (p : ComplexPoint), jet (4 + s) o p = (↑((2 * π) ^ 3))⁻¹ * ∫ (t : Space), G t * W p t
  have c : ‖(((2 * π) ^ 3 : ℝ) : ℂ)⁻¹‖ ≤ ((2 * π) ^ 3)⁻¹ := by simp [abs_of_pos pi_pos]
  have le := exp_le_exp.2
    (div_le_div_of_nonneg_right (pow_le_pow_left₀ (norm_nonneg _) hp 2) (mul_pos four_pos ha).le)
  --> le : rexp (‖p.im‖ ^ 2 / (4 * up_band_weight)) ≤ rexp (τ ^ 2 / (4 * up_band_weight))
  simp only [e, up_feedback_top, up_feedback_norm, div_eq_inv_mul _ (_ ^ 3)]
  -- The first bound is Schwarz's inequality, and the second is Plancherel's.
  --> ⊢ ‖(↑((2 * π) ^ 3))⁻¹ * ∫ (t : Space), G t * W p t‖ ≤ ((2 * π) ^ 3)⁻¹ * (up_band_norm * (rexp (τ ^ 2 / (4 * up_band_weight)) * √(√(π / (up_band_weight + up_band_weight)) ^ 3))) ∧ NormLe volume (fun t => (↑((2 * π) ^ 3))⁻¹ * ∫ (t_1 : Space), G t_1 * W (p - ofSpace t) t_1) (((2 * π) ^ 3)⁻¹ * (√((2 * π) ^ 3) * (rexp (τ ^ 2 / (4 * up_band_weight)) * up_band_norm)))
  refine ⟨norm_mul_le_of_le c
      (N.norm_integral_le (((normLe_gaussian ha).comp (measurePreserving_add_right _ _)).of_le
        (cW p).aestronglyMeasurable (exp_nonneg _) fun k =>
          (norm_damped_wave ha p k).trans_le
            (mul_le_mul le (norm_gaussian ..).ge (gaussian_pos ..).le (exp_nonneg _)))),
    .const_mul ?_ c⟩
  --> ⊢ NormLe volume (fun t => …) …
  refine ((N.of_le (F.integrable p).1 (exp_nonneg _) fun k =>
    (norm_mul_le_of_le le_rfl ((top p k).trans le)).trans_eq (mul_comm ..)).hat
    (F.integrable p)).congr
    fun t => congrArg (integral _) (funext fun k => ?_)
  --> t k : Space  ⊢ fourierWave t k * (fun k => G k * W p k) k = G k * W (p - ofSpace t) k
  simp only [W, mul_comm (fourierWave ..), mul_assoc]
  --> ⊢ G k * (↑(gaussian up_band_weight k) * (Complex.exp ((ofSpace k).dot p * I) * fourierWave t k)) = G k * (↑(gaussian up_band_weight k) * Complex.exp ((ofSpace k).dot (p - ofSpace t) * I))
  rw [fourierWave, ← Complex.exp_add]
  --> ⊢ G k * (↑(gaussian up_band_weight k) * Complex.exp ((ofSpace k).dot p * I + ↑(-⟪t, k⟫) * I)) = …
  simp [ComplexPoint.ofSpace_dot, inner_sub_right, real_inner_comm t]
  --> ⊢ (Complex.exp ((↑⟪k, p.re⟫ + ↑⟪k, p.im⟫ * I) * I + -(↑⟪t, k⟫ * I)) = Complex.exp ((↑⟪k, p.re⟫ - ↑⟪t, k⟫ + ↑⟪k, p.im⟫ * I) * I) ∨ gaussian up_band_weight k = 0) ∨ G k = 0
  ring_nf
  --> ⊢ (True ∨ gaussian up_band_weight k = 0) ∨ G k = 0
  simp

/-- Cauchy's estimate, for the generating function of the moments. -/
theorem norm_jetMoment_le_factorial (hj : j ≤ 2) (hA : EndsInStrip up_end_strip A)
    (hp : ‖p.im‖ ≤ τ) : ‖jetMoment j o A p‖ ≤ j.factorial * up_mean_growth τ := by
  refine TwoSided.norm_spinMean_le fun a ha => ?_
  --> a : ℕ;  ha : a < up_spins
  --> ⊢ ‖spinMoment (seasOf a) j o A p‖ ≤ ↑(seasOf a 0) ^ 3 * (↑j.factorial * up_mean_growth τ)
  have filled := pow_pos (TwoSided.seasOf_zero ha ▸ TwoSided.fermi_pos ha : (0 : ℝ) < seasOf a 0) 3
  --> filled : 0 < ↑(seasOf a 0) ^ 3
  have far {q : ComplexPoint} (hq : ‖q.im‖ ≤ up_end_strip) (s) (hs : s < 2 := by decide) :=
    H.feedback_le ho (norm_im_sub_le hp hq).1 s hs
  --> far : ∀ {q : ComplexPoint}, ‖q.im‖ ≤ up_end_strip → ∀ (s : ℕ), autoParam (s < 2) norm_jetMoment_le_factorial._auto_1_1 → ‖jet (4 + s) o (p - q)‖ ≤ up_feedback_top (τ + up_end_strip) ∧ NormLe volume (fun t => jet (4 + s) o (p - q - ofSpace t)) (up_feedback_norm (τ + up_end_strip))
  have w₀ := sub_pos.2 H.share.2
  --> w₀ : 0 < 1 - up_end_share
  have S₁ : 1 ≤ up_source_scale τ := le_max_of_le_left (le_max_left ..)
  have S₀ := one_pos.trans_le S₁
  --> S₀ : 0 < up_source_scale τ
  have F := H.cells.isEntireField_feedback (o := o) (differentiable_const p) differentiable_fun_id
  -- A small source `z` for the feedback hardly increases the bound on either determinant.
  --> F : IsEntireField fun x t => x * (2 * jet 4 o (p - ofSpace t))
  have key (z : ℂ) (hz : ‖z‖ ≤ (up_source_scale τ)⁻¹) (s) (hs : s < 2) :
      DetLe (1 + compress (seasOf a s) fun t =>
          complexKick (series s).extend A t * .exp (z * (2 * jet 4 o (p - ofSpace t))) - 1)
        (up_source_cost τ s) := by
    have h := ((H.cells.continues s (by omega)).holderCostLe
      (kF := seasOf a s) H.share.1.le (absurd · H.share.1.ne')
      ((H.cells s (by omega)).onStrip_cosh (H.fits s hs).1 (H.fits s hs).2.2 _) hA
      traceLe_zero).joint
      (holderCostLe_exp (F.1 z) (F.integrable z)
        (by simp [integral_const_mul, integral_jet (H.cells 4 (by decide)) ho]) w₀
        (fun t => (norm_mul_le_of_le hz
          (norm_mul_le_of_le Complex.norm_two.le (H.feedback_le ho (τ := τ) (by simpa) 0).1)).trans
          ((inv_mul_le_iff₀ S₀).2 ((div_le_iff₀ w₀).1 (le_max_right ..))))
        (((H.feedback_le ho hp 0).2.const_mul Complex.norm_two.le).const_mul hz))
      (add_sub_cancel ..)
    --> h : DetLe ((1 + compress ↑(seasOf a s) fun t => complexKick (series s).extend A t * Complex.exp (z * (2 * jet 4 o (p - ofSpace t))) - 1) + (0 + 0)) (up_end_share * up_cosh_integral s up_end_row (2 / up_end_share) * ν + 0 + ((up_source_scale τ)⁻¹ * (2 * up_feedback_norm τ)) ^ 2 / (1 - up_end_share) * ν)
    simpa only [add_zero, up_source_cost, up_spin_density_eq, add_mul, inv_mul_eq_div] using h
  -- The ends of the dipole add a field of their own.
  have own {q : ComplexPoint} (hq : ‖q.im‖ ≤ up_end_strip) (c : ℂ) (hc : ‖c‖ ≤ 1) :
      ‖jets 4 c o (p - q)‖ ≤ _ :=
    norm_add_le_of_le (far hq 0).1 (norm_mul_le_of_le hc (far hq 1).1)
  --> own : ∀ {q : ComplexPoint}, ‖q.im‖ ≤ up_end_strip → ∀ (c : ℂ), ‖c‖ ≤ 1 → ‖jets 4 c o (p - q)‖ ≤ up_feedback_top (τ + up_end_strip) + 1 * up_feedback_top (τ + up_end_strip)
  have finite (z s) (hs : s < 2) :=
    (H.cells.isEntireField_kick (differentiable_const A) F s (by omega)).integrable z
  --> finite : ∀ (z : ℂ), ∀ s < 2, Integrable (fun t => complexKick (series s).extend A t * Complex.exp (z * (2 * jet 4 o (p - ofSpace t))) - 1) volume
  have size := hA.holeSize_pos
  --> size : 0 < holeSize up_end_strip
  have ν₀ := ν_pos
  -- A bound on a circle of sources is a bound on the derivatives at its centre.
  --> ν₀ : 0 < ν
  refine (Complex.norm_iteratedDeriv_le_of_forall_mem_sphere_norm_le j (inv_pos.2 S₀)
    (H.cells.differentiable_insertion F (differentiable_const A) (by fun_prop)).diffContOnCl
    fun z hz =>
      have hz := (mem_sphere_zero_iff_norm.1 hz).le
      norm_mul_le_of_le (r₂ := ν⁻¹)
        (norm_mul_le_of_le (H.norm_damping_le hA) (norm_mul_le_of_le
          ((Complex.norm_exp_le_exp_norm _).trans
            ((exp_le_exp (y := 4 * up_feedback_top (τ + up_end_strip) / up_source_scale τ)).2 ?_))
          (norm_mul_le_of_le (norm_complexMoment_le_of_traceLe (finite z 0 two_pos)
              (key z hz 0 two_pos) (mul_pos filled size) (traceLe_sourceOp_filled hA)).2
            (norm_complexMoment_le (finite z 1 one_lt_two) (key z hz 1 one_lt_two) hA).1)))
        (by simp [abs_of_pos ν₀])).trans ?_
  --> z : ℂ;  hz✝ : z ∈ Metric.sphere 0 (up_source_scale τ)⁻¹;  hz : ‖z‖ ≤ (up_source_scale τ)⁻¹
  --> ⊢ ‖z * (jets 4 I o (p - A.1) + jets 4 (-I) o (p - A.2))‖ ≤ 4 * up_feedback_top (τ + up_end_strip) / up_source_scale τ
  · exact (norm_mul_le_of_le hz
      (norm_add_le_of_le (own hA.1 _ (by simp)) (own hA.2 _ (by simp)))).trans_eq (by field)
  --> ⊢ ↑j.factorial * (rexp (2 * up_noise_rise up_end_strip) * (rexp (4 * up_feedback_top (τ + up_end_strip) / up_source_scale τ) * (↑(seasOf a 0) ^ 3 * holeSize up_end_strip * rexp (up_source_cost τ 0 + 1) * rexp (up_source_cost τ 1))) * ν⁻¹) / (up_source_scale τ)⁻¹ ^ j ≤ …
  · rw [inv_pow, div_inv_eq_mul, up_mean_growth, up_spin_density_eq,
      show up_hole_size up_end_strip = holeSize up_end_strip from rfl]
    --> ⊢ … * up_source_scale τ ^ j ≤ ↑(seasOf a 0) ^ 3 * (↑j.factorial * (rexp (2 * up_noise_rise up_end_strip) * (rexp (4 * up_feedback_top (τ + up_end_strip) / up_source_scale τ) * (holeSize up_end_strip * rexp (up_source_cost τ 0 + 1) * rexp (up_source_cost τ 1))) / ν * up_source_scale τ ^ 2))
    exact (mul_le_mul_of_nonneg_left (pow_le_pow_right₀ S₁ hj) (by positivity)).trans_eq (by ring)

/-- One bound in the strip serves the first three moments. -/
theorem norm_jetMoment_le (hj : j ≤ 2) (hA : EndsInStrip up_end_strip A) (hp : ‖p.im‖ ≤ τ) :
    ‖jetMoment j o A p‖ ≤ up_moment_growth τ :=
  have h := H.norm_jetMoment_le_factorial ho hj hA hp
  h.trans (mul_le_mul_of_nonneg_right (mod_cast Nat.factorial_le hj)
    (nonneg_of_mul_nonneg_right ((norm_nonneg _).trans h) (by positivity)))

end HeightChecks

end Jellium.TwoSided.Kinetic

end Jellium.Upper.TwoSided.Kinetic.Cauchy

section Jellium.Upper.TwoSided.Kinetic.Variance

/-!
# Wick's theorem for a weak kick

We insert `exp (z ∑ⱼ f(xⱼ))` between the sea and the kicked sea, and expand to second order in `z`.
The result is what Wick's theorem gives for the density matrix `K = P + Z`.

That is `exists_cumulants`, from which `iteratedDeriv_of_cumulants` gets the moments.
-/

open MeasureTheory Filter Topology Jellium.Kick Jellium.Dipoles Jellium.Math
open Complex (exp)
open scoped Shortcuts ComplexInnerProductSpace

namespace Jellium.TwoSided.Kinetic

variable (kF : Fermi) (u f : Space → ℂ)

/-- The one-particle density matrix between the sea and the kicked sea. -/
noncomputable def seaKernel : Orbital →L[ℂ] Orbital := fermiProj kF + amplitude kF u

/-- The variance of `∑ⱼ f(xⱼ)`, between the sea and the kicked sea. -/
noncomputable def seaVariance : ℂ :=
  trace (fermiProj kF * mulOp f * (mulOp f * seaKernel kF u)) -
    trace ((fermiProj kF * mulOp f * seaKernel kF u) ^ 2)

/-- The term in which both insertions act on the line from the hole `h'` to the hole `h`. -/
noncomputable def seaExchange (h h' : Orbital) : ℂ :=
  pairing h (mulOp f (((2 : ℂ) • seaKernel kF u - 1) (mulOp f (mulOp u h'))))

/-- The hole at `x`, dressed by the kick. -/
noncomputable def dressed (x : Space) : Orbital := seaInverse kF u (freeHole kF x)

variable {kF u f}

theorem seaVariance_empty (h : (kF : ℝ) = 0) : seaVariance kF u f = 0 := by
  have none : fermiProj kF = 0 := by
    ext1 v
    --> v : Orbital  ⊢ (fermiProj ↑kF) v = 0 v
    rw [zero_apply, ← norm_eq_zero, ← sq_eq_zero_iff, Orbital.norm_sq_eq]
    --> ⊢ ∫ (t : Space), ‖((fermiProj ↑kF) v).toFun t‖ ^ 2 = 0
    exact integral_eq_zero_of_ae
      ((toFun_fermiProj kF v).mono fun x e => by simp [e, Fermi.fermiVec_eq_zero h])
  simp [seaVariance, none]

/-- The expansion of `exp (z f)` to second order, uniformly for a bounded `f`. -/
theorem exists_mulOp_exp {B : ℝ} (hm : AEStronglyMeasurable f) (hB : ∀ t, ‖f t‖ ≤ B) :
    ∃ M : ℂ → Orbital →L[ℂ] Orbital, Tendsto M (𝓝[≠] 0) (𝓝 ((2⁻¹ : ℂ) • 1)) ∧
      ∀ᶠ z : ℂ in 𝓝[≠] 0, ∃ g, MemLp g ⊤ ∧ mulOp g = 1 + z • (M z * mulOp f) ∧
        ∀ t, exp (z * f t) = 1 + z * (f t * g t) := by
  obtain ⟨ρ, hρ, e⟩ := exists_exp_eq
  --> ρ : ℂ → ℂ;  hρ : Tendsto ρ (𝓝 0) (𝓝 2⁻¹);  e : ∀ (z : ℂ), exp z = 1 + z * (1 + z * ρ z)
  have m : Measurable ρ := measurable_of_continuousOn_compl_singleton 0 <|
    .congr (f := fun z => (exp z - 1 - z) / z ^ 2) (.div (by fun_prop) (by fun_prop) (by simp))
      fun z (hz : z ≠ 0) => by simp only [e]; /-> z : ℂ;  hz : z ≠ 0  ⊢ ρ z = (1 + z * (1 + z * ρ z) - 1 - z) / z ^ 2 -/ field
  have near (ε) (hε : 0 < ε) :
      ∀ᶠ z : ℂ in 𝓝[≠] 0, MemLp (fun t => ρ (z * f t)) ⊤ ∧ ∀ t, ‖ρ (z * f t) - 2⁻¹‖ ≤ ε := by
    obtain ⟨δ, hδ, h⟩ := Metric.tendsto_nhds_nhds.1 hρ ε hε
    --> δ : ℝ;  hδ : δ > 0;  h : ∀ ⦃x : ℂ⦄, dist x 0 < δ → dist (ρ x) 2⁻¹ < ε
    simp only [dist_eq_norm, sub_zero] at h
    --> h : ∀ ⦃x : ℂ⦄, ‖x‖ < δ → ‖ρ x - 2⁻¹‖ < ε
    filter_upwards [nhdsWithin_le_nhds
      ((tendsto_norm_zero.mul_const B).eventually_lt_const ((zero_mul B).trans_lt hδ))] with z hz
    --> z : ℂ;  hz : ‖z‖ * B < δ
    have le (t) := (h ((norm_mul_le_of_le le_rfl (hB t)).trans_lt hz)).le
    --> le : ∀ (t : Space), ‖ρ (z * f t) - 2⁻¹‖ ≤ ε
    exact ⟨memLp_top_of_bound
      (m.comp_aemeasurable (hm.const_mul z).aemeasurable).aestronglyMeasurable _
      (.of_forall fun t => (norm_le_norm_add_norm_sub' _ _).trans (add_le_add le_rfl (le t))), le⟩
  -- `M z` multiplies by `ρ (z f)`, which tends uniformly to `1 / 2`.
  have hf := memLp_top_of_bound hm B (.of_forall hB)
  --> hf : MemLp f ⊤ volume
  have c (z : ℂ) : MemLp (fun _ : Space => z) ⊤ := memLp_top_const z
  --> c : ∀ (z : ℂ), MemLp (fun x => z) ⊤ volume
  refine ⟨fun z => mulOp fun t => ρ (z * f t),
    Metric.nhds_basis_closedBall.tendsto_right_iff.2 fun ε hε => (near ε hε).mono fun z h => ?_,
    (near 1 one_pos).mono fun z h => ?_⟩
  --> ε : ℝ;  hε : 0 < ε;  z : ℂ
  --> h : MemLp (fun t => ρ (z * f t)) ⊤ volume ∧ ∀ (t : Space), ‖ρ (z * f t) - 2⁻¹‖ ≤ ε
  --> ⊢ (mulOp fun t => ρ (z * f t)) ∈ Metric.closedBall (2⁻¹ • 1) ε
  · rw [mem_closedBall_iff_norm, ← mulOp_const, ← mulOp_sub h.1 (c _)]
    --> ⊢ ‖mulOp fun x => ρ (z * f x) - 2⁻¹‖ ≤ ε
    exact norm_mulOp_le (h.1.sub (c _)) h.2
  --> z : ℂ;  h : MemLp (fun t => ρ (z * f t)) ⊤ volume ∧ ∀ (t : Space), ‖ρ (z * f t) - 2⁻¹‖ ≤ 1
  --> ⊢ ∃ g, MemLp g ⊤ volume ∧ mulOp g = 1 + z • ((fun z => mulOp fun t => ρ (z * f t)) z * mulOp f) ∧ …
  · have p : MemLp (fun t => ρ (z * f t) * f t) ⊤ := h.1.fun_mul hf
    refine ⟨fun t => 1 + z * (ρ (z * f t) * f t), (c 1).add (p.const_mul z), ?_,
      fun t => by rw [e]; /-> t : Space  ⊢ 1 + z * f t * (1 + z * f t * ρ (z * f t)) = 1 + z * (f t * (fun t => 1 + z * (ρ (z * f t) * f t)) t) -/ ring⟩
    --> ⊢ (mulOp fun t => 1 + z * (ρ (z * f t) * f t)) = 1 + z • ((fun z => mulOp fun t => ρ (z * f t)) z * mulOp f)
    rw [mulOp_add (c 1) (p.const_mul z), mulOp_mul (c z) p, mulOp_mul h.1 hf, mulOp_const,
      mulOp_const, one_smul, smul_one_mul]

variable (hu : IsWeakKick kF u)
include hu

/-- The transition density matrix is `U P T⁻¹`. -/
theorem seaKernel_eq : seaKernel kF u = mulOp u * fermiProj kF * seaInverse kF u := by
  have e : mulOp u * fermiProj kF = fermiProj kF * toeplitz kF u + excitation kF u := by
    simp only [toeplitz, excitation, mul_add, mul_sub, sub_mul, ← mul_assoc, fermiProj_mul_self,
      mul_one, one_mul, sub_self, zero_add, add_sub_cancel]
  rw [e, add_mul, mul_assoc, hu.mul_inverse, mul_one, seaKernel, amplitude]

theorem fermiProj_dressed (x : Space) : fermiProj kF (dressed kF u x) = dressed kF u x :=
  fermiProj_seaInverse hu (by rw [freeHole, map_smul, fermiProj_fermiVec])

/-- The transition density matrix sees only the part of an orbital that is in the sea. -/
theorem seaKernel_fermiProj (v : Orbital) : seaKernel kF u (fermiProj kF v) = seaKernel kF u v := by
  have h₀ : fermiProj kF (fermiProj kF v - v) = 0 := by rw [map_sub, fermiProj_fermiProj, sub_self]
  have e := seaInverse_toeplitz hu (fermiProj kF v - v)
  --> e : (seaInverse (↑kF) u) ((toeplitz (↑kF) u) ((fermiProj ↑kF) v - v)) = (fermiProj ↑kF) v - v
  simp only [toeplitz_apply, h₀, map_zero, sub_zero, add_zero] at e
  --> e : (seaInverse (↑kF) u) ((fermiProj ↑kF) v - v) = (fermiProj ↑kF) v - v
  rw [← sub_eq_zero, ← map_sub, seaKernel_eq hu, mul_apply_eq_comp, e, mul_apply_eq_comp, h₀,
    map_zero]

/-- The determinant and the density matrix, to second order in a source. -/
theorem exists_cumulants {B : ℝ} (hi : Integrable f) (hB : ∀ t, ‖f t‖ ≤ B) (x y : Space) :
    ∃ r r' : ℂ → ℂ, Tendsto r (𝓝[≠] 0) (𝓝 (seaVariance kF u f / 2)) ∧
      Tendsto r' (𝓝[≠] 0) (𝓝 (seaExchange kF u f (dressed kF u x) (dressed kF u y) / 2)) ∧
      ∀ᶠ z : ℂ in 𝓝[≠] 0,
        let v (t : Space) := u t * exp (z * f t)
        seaDet kF v = seaDet kF u *
          exp (z * ((∫ t, f t * (transitionDensity kF u t + fermiKernel kF 0)) + z * r z)) ∧
        seaMoment kF v ![x] ![y] =
          seaDet kF v * fermiKernel 1 0 * (green kF u x y +
            z * (-pairing (dressed kF u x) (mulOp f (mulOp u (dressed kF u y))) + z * r' z)) := by
  have hf := memLp_top_of_bound hi.1 B (.of_forall hB)
  --> hf : MemLp f ⊤ volume
  have fu : MemLp (fun t => f t * u t) ⊤ := hf.fun_mul hu.memLp
  have iu : Integrable fun t => f t * u t := hi.mul_of_top_left hu.memLp
  have hX : IsHS (fermiProj kF * mulOp f) := by
    simpa only [← star_mulOp hf, star_mul, star_star, star_fermiProj] using
      (isHS_mulOp_fermiProj kF (memLp_conj hf) (Complex.conjCLE.integrable_comp_iff.2 hi)).star
  have eY : mulOp f * seaKernel kF u =
      mulOp (fun t => f t * u t) * fermiProj kF * seaInverse kF u := by
    simp only [seaKernel_eq hu, mulOp_mul hf hu.memLp, mul_assoc]
  have eK := congr(fermiProj kF * $eY)
  --> eK : fermiProj ↑kF * (mulOp f * seaKernel kF u) = fermiProj ↑kF * ((mulOp fun t => f t * u t) * fermiProj ↑kF * seaInverse (↑kF) u)
  simp only [← mul_assoc, fermiProj_mulOp_fermiProj kF fu iu] at eK
  -- The first cumulant is the integral of `f` against the density of the kicked sea.
  --> eK : fermiProj ↑kF * mulOp f * seaKernel kF u = (mixture volume (fermiVec ↑kF) fun t => f t * u t) * seaInverse (↑kF) u
  have tr : trace (fermiProj kF * mulOp f * seaKernel kF u) =
      ∫ t, f t * (transitionDensity kF u t + fermiKernel kF 0) := by
    rw [eK, trace]
    --> ⊢ ∑' (i : BasisIndex Orbital), ⟪fixedBasis i, ((mixture volume (fermiVec ↑kF) fun t => f t * u t) * seaInverse (↑kF) u) (fixedBasis i)⟫ = …
    refine ((isFrame_fermiVec kF).hasSum_inner_mixture iu 1 (seaInverse kF u)).tsum_eq.trans ?_
    --> ⊢ ∫ (x : Space), f x * u x * ⟪(star (seaInverse (↑kF) u)) (fermiVec (↑kF) x), (star 1) (fermiVec (↑kF) x)⟫ ∂volume = …
    simp only [← inner_star_apply (star _), star_star, star_one, one_apply_eq_self,
      transitionDensity, sub_add_cancel, mul_assoc]
  -- Expand the exponential, the determinant and the inverse to second order in the source.
  obtain ⟨M, hM, eM⟩ := exists_mulOp_exp hi.1 hB
  --> M : ℂ → Orbital →L[ℂ] Orbital;  hM : Tendsto M (𝓝[≠] 0) (𝓝 (2⁻¹ • 1))
  --> eM : ∀ᶠ (z : ℂ) in 𝓝[≠] 0, ∃ g, MemLp g ⊤ volume ∧ mulOp g = 1 + z • (M z * mulOp f) ∧ ∀ (t : Space), exp (z * f t) = 1 + z * (f t * g t)
  obtain ⟨r, hr, er⟩ := exists_log_det (Y := mulOp f * seaKernel kF u) (K := seaKernel kF u) hX
    (eY ▸ (isHS_mulOp_fermiProj kF fu iu).mul_right _)
    (eK ▸ ((isFrame_fermiVec kF).isTraceClass_mixture iu).mul_right _) hM
  --> r : ℂ → ℂ
  --> hr : Tendsto r (𝓝[≠] 0) (𝓝 (trace (fermiProj ↑kF * mulOp f * 2⁻¹ • 1 * (mulOp f * seaKernel kF u)) - trace ((fermiProj ↑kF * mulOp f * seaKernel kF u) ^ 2) / 2))
  --> er : ∀ᶠ (z : ℂ) in 𝓝[≠] 0, have A := z • (fermiProj ↑kF * mulOp f * (seaKernel kF u + z • (M z * (mulOp f * seaKernel kF u)))); IsTraceClass A ∧ fredholmDet (1 + A) = exp (z * (trace (fermiProj ↑kF * mulOp f * seaKernel kF u) + z * r z))
  obtain ⟨N, hN, eN⟩ := exists_inverse_expansion (fermiProj kF * mulOp f * seaKernel kF u)
    ((hM.mul_const (mulOp f * seaKernel kF u)).const_mul (fermiProj kF * mulOp f))
  --> N : ℂ → Orbital →L[ℂ] Orbital
  --> hN : Tendsto N (𝓝[≠] 0) (𝓝 (fermiProj ↑kF * mulOp f * seaKernel kF u * (fermiProj ↑kF * mulOp f * seaKernel kF u) - fermiProj ↑kF * mulOp f * (2⁻¹ • 1 * (mulOp f * seaKernel kF u))))
  --> eN : ∀ᶠ (z : ℂ) in 𝓝[≠] 0, (1 + z • (fermiProj ↑kF * mulOp f * seaKernel kF u + z • (fermiProj ↑kF * mulOp f * (M z * (mulOp f * seaKernel kF u))))) * (1 + z • (-(fermiProj ↑kF * mulOp f * seaKernel kF u) + z • N z)) = 1
  have ey : seaKernel kF u (freeHole kF y) = mulOp u (dressed kF u y) := by
    rw [seaKernel_eq hu, ← fermiProj_dressed hu]; /-> ⊢ (mulOp u * fermiProj ↑kF * seaInverse (↑kF) u) (freeHole (↑kF) y) = (mulOp u) ((fermiProj ↑kF) (dressed kF u y)) -/ rfl
  have c : Continuous fun A : Orbital →L[ℂ] Orbital =>
      pairing (dressed kF u x) (A (freeHole kF y)) := by
    simp only [pairing_eq_inner]; /-> ⊢ Continuous fun A => ⟪bar (dressed kF u x), A (freeHole (↑kF) y)⟫ -/ fun_prop
  refine ⟨r, _, hr.trans_eq (congrArg 𝓝 ?_), ((c.tendsto _).comp hN).trans_eq (congrArg 𝓝 ?_), ?_⟩
  --> ⊢ trace (fermiProj ↑kF * mulOp f * 2⁻¹ • 1 * (mulOp f * seaKernel kF u)) - trace ((fermiProj ↑kF * mulOp f * seaKernel kF u) ^ 2) / 2 = seaVariance kF u f / 2
  · rw [mul_smul_one, smul_mul_assoc, trace_smul, seaVariance]; /-> ⊢ 2⁻¹ * trace (fermiProj ↑kF * mulOp f * (mulOp f * seaKernel kF u)) - … = (trace (fermiProj ↑kF * mulOp f * (mulOp f * seaKernel kF u)) - trace ((fermiProj ↑kF * mulOp f * seaKernel kF u) ^ 2)) / 2 -/ ring
  --> ⊢ pairing (dressed kF u x) ((fermiProj ↑kF * mulOp f * seaKernel kF u * (fermiProj ↑kF * mulOp f * seaKernel kF u) - fermiProj ↑kF * mulOp f * (2⁻¹ • 1 * (mulOp f * seaKernel kF u))) (freeHole (↑kF) y)) = … / 2
  · simp only [seaExchange, sub_apply, mul_apply_eq_comp, smul_apply, one_apply_eq_self, map_sub,
      map_smul, pairing_sub, pairing_smul, ey, seaKernel_fermiProj hu, ← pairing_fermiProj,
      fermiProj_dressed hu]
    --> ⊢ pairing (dressed kF u x) ((mulOp f) ((seaKernel kF u) ((mulOp f) ((mulOp u) (dressed kF u y))))) - 2⁻¹ * pairing (dressed kF u x) ((mulOp f) ((mulOp f) ((mulOp u) (dressed kF u y)))) = (2 * pairing (dressed kF u x) ((mulOp f) ((seaKernel kF u) ((mulOp f) ((mulOp u) (dressed kF u y))))) - pairing (dressed kF u x) ((mulOp f) ((mulOp f) ((mulOp u) (dressed kF u y))))) / 2
    ring
  --> ⊢ ∀ᶠ (z : ℂ) in 𝓝[≠] 0, let v := fun t => u t * exp (z * f t); … ∧ seaMoment (↑kF) v ![x] ![y] = seaDet (↑kF) v * ↑(fermiKernel 1 0) * (green (↑kF) u x y + z * (… + z * ((fun A => pairing (dressed kF u x) (A (freeHole (↑kF) y))) ∘ N) z))
  filter_upwards [eM, er, eN] with z ⟨g, hg, eg, et⟩ ⟨tc, det⟩ inv
  --> z : ℂ;  g : Space → ℂ;  hg : MemLp g ⊤ volume;  eg : mulOp g = 1 + z • (M z * mulOp f)
  --> et : ∀ (t : Space), exp (z * f t) = 1 + z * (f t * g t)
  --> tc : IsTraceClass (z • (fermiProj ↑kF * mulOp f * (seaKernel kF u + z • (M z * (mulOp f * seaKernel kF u)))))
  --> det : fredholmDet (1 + z • (fermiProj ↑kF * mulOp f * (seaKernel kF u + z • (M z * (mulOp f * seaKernel kF u))))) = exp (z * (trace (fermiProj ↑kF * mulOp f * seaKernel kF u) + z * r z))
  --> inv : (1 + z • (fermiProj ↑kF * mulOp f * seaKernel kF u + z • (fermiProj ↑kF * mulOp f * (M z * (mulOp f * seaKernel kF u))))) * (1 + z • (-(fermiProj ↑kF * mulOp f * seaKernel kF u) + z • N z)) = 1
  have hw : MemLp (fun t => g t * u t) ⊤ := hg.fun_mul hu.memLp
  have hv : MemLp (fun t => f t * (g t * u t)) ⊤ := hf.fun_mul hw
  -- The Toeplitz operator with the source is that without it, times one that is near 1.
  have eT : 1 + mixture volume (fermiVec kF) (fun t => u t * exp (z * f t) - 1) =
      (1 + z •
          (fermiProj kF * mulOp f * (seaKernel kF u + z • (M z * (mulOp f * seaKernel kF u))))) *
        toeplitz kF u := by
    have e (t) : u t * exp (z * f t) - 1 = u t - 1 + z * (f t * (g t * u t)) := by rw [et]; /-> ⊢ u t * (1 + z * (f t * g t)) - 1 = u t - 1 + z * (f t * (g t * u t)) -/ ring
    rw [funext e,
      ← fermiProj_mulOp_fermiProj kF (g := fun t => _ + _) (hu.memLp_sub_one.add (hv.const_mul z))
        (hu.integrable.add ((hi.mul_of_top_left hw).const_mul z)),
      mulOp_add hu.memLp_sub_one (hv.const_mul z), mul_add, add_mul, ← add_assoc,
      ← hu.toeplitz_eq_one_add, mulOp_mul (memLp_top_const z) hv, mulOp_mul hf hw,
      mulOp_mul hg hu.memLp, mulOp_const, eg]
    --> ⊢ toeplitz (↑kF) u + fermiProj ↑kF * (z • 1 * (mulOp f * ((1 + z • (M z * mulOp f)) * mulOp u))) * fermiProj ↑kF = …
    simp only [seaKernel_eq hu, add_mul, mul_assoc, smul_mul_assoc, mul_smul_comm, one_mul,
      hu.inverse_mul, mul_one]
  have eD := (Growth.sourceDet_zero (kF := kF) fun t => u t * exp (z * f t)).symm
  --> eD : (seaDet ↑kF fun t => u t * exp (z * f t)) = Growth.sourceDet (↑kF) (fun t => u t * exp (z * f t)) 0
  rw [Growth.sourceDet, add_zero, eT] at eD
  --> eD : … = fredholmDet ((1 + z • (fermiProj ↑kF * mulOp f * (seaKernel kF u + z • (M z * (mulOp f * seaKernel kF u))))) * toeplitz (↑kF) u)
  refine ⟨by rw [eD, (HasDet.one.add tc).fredholmDet_mul (hu.hasDet kF), det, tr, hu.seaDet_eq,
    mul_comm], ?_⟩
  --> ⊢ seaMoment (↑kF) (fun t => u t * exp (z * f t)) ![x] ![y] = (seaDet ↑kF fun t => u t * exp (z * f t)) * ↑(fermiKernel 1 0) * …
  rw [← mul_smul_comm, ← mul_add] at inv
  -- Cramer's rule then gives the density matrix.
  --> inv : (1 + z • (fermiProj ↑kF * mulOp f * (seaKernel kF u + z • (M z * (mulOp f * seaKernel kF u))))) * … = 1
  have key := ((HasDet.one.add tc).mul (hu.hasDet kF)).minorDet_apply
    (fun _ : Fin 1 => fermiVec kF x) fun _ => seaInverse kF u
      ((1 + z • (-(fermiProj kF * mulOp f * seaKernel kF u) + z • N z)) (fermiVec kF y))
  rw [mul_apply_eq_comp, toeplitz_seaInverse hu, ← mul_apply_eq_comp, inv, ← eD, ← eT,
    Matrix.det_unique] at key
  --> key : (minorDet (1 + mixture volume (fermiVec ↑kF) fun t => u t * exp (z * f t) - 1) (fun x_1 => fermiVec (↑kF) x) fun j => 1 (fermiVec (↑kF) y)) = (seaDet ↑kF fun t => u t * exp (z * f t)) * Matrix.of (fun i j => ⟪fermiVec (↑kF) x, (seaInverse (↑kF) u) ((1 + z • (-(fermiProj ↑kF * mulOp f * seaKernel kF u) + z • N z)) (fermiVec (↑kF) y))⟫) default default
  have sc (x) : fermiVec kF x = (√(fermiKernel 1 0) : ℂ) • freeHole kF x :=
    (smul_inv_smul₀ (by simpa using (Real.sqrt_pos.2 fermiKernel_one_pos).ne') _).symm
  rw [seaMoment, frameMoment, Matrix.vec_single_eq_const, Matrix.vec_single_eq_const]
  --> ⊢ (minorDet (1 + mixture volume (fermiVec ↑kF) fun x => u x * exp (z * f x) - 1) (fun j => fermiVec (↑kF) ((fun x_1 => x) j)) fun j => fermiVec (↑kF) ((fun x => y) j)) = …
  refine key.trans ?_
  --> ⊢ … * Matrix.of (fun i j => ⟪fermiVec (↑kF) x, (seaInverse (↑kF) u) ((1 + z • (-(fermiProj ↑kF * mulOp f * seaKernel kF u) + z • N z)) (fermiVec (↑kF) y))⟫) default default = (seaDet ↑kF fun t => u t * exp (z * f t)) * ↑(fermiKernel 1 0) * …
  rw [Matrix.of_apply, ← pairing_fermiVec, sc, sc, smul_pairing, green, ← pairing_seaInverse hu,
    ← pairing_seaInverse hu, ← dressed, map_smul, pairing_smul, ← mul_assoc (√_ : ℂ),
    ← Complex.ofReal_mul, Real.mul_self_sqrt fermiKernel_one_pos.le]
  --> ⊢ … * (↑(fermiKernel 1 0) * pairing (dressed kF u x) (… (freeHole (↑kF) y))) = … * (pairing (dressed kF u x) (freeHole (↑kF) y) + …)
  simp only [neg_add_eq_sub, add_apply, sub_apply, mul_apply_eq_comp, smul_apply, one_apply_eq_self,
    pairing_add, pairing_sub, pairing_smul, ey, ← pairing_fermiProj, fermiProj_dressed hu,
    Function.comp, mul_assoc]

end Jellium.TwoSided.Kinetic

end Jellium.Upper.TwoSided.Kinetic.Variance

section Jellium.Upper.TwoSided.Kinetic.Schwarz

/-!
# The moments of the feedback for real ends

If the kick is weak, Wick's theorem gives them. In any case they are inner products of two states
with a hole. By the Schwarz inequality they are largest if the holes coincide, and there is no kick.

The results are `HasSeries.wick` and `HeightChecks.norm_spinMoment_ofSpace_le`.
-/

open MeasureTheory Filter Topology Finset Jellium.Math Jellium.Kick Jellium.Growth Jellium.Dipoles
open Jellium.Dipoles
open Complex (I exp)
open scoped Shortcuts ComplexConjugate ComplexInnerProductSpace

namespace Jellium.TwoSided.Kinetic

/-- What an electron at `t` adds to a derivative of the feedback at `y`. -/
noncomputable def feedbackField (o : Op) (y t : Space) : ℂ := 2 * jet 4 o (ofSpace y - ofSpace t)

/-- What the electron of the dipole adds to a derivative of the feedback at `y`. -/
noncomputable def ownField (o : Op) (A : Dipole) (y : Space) : ℂ :=
  jets 4 I o (ofSpace y - ofSpace A.1) + jets 4 (-I) o (ofSpace y - ofSpace A.2)

variable {X : Type} {k : Fermi} {kF : ℕ → Fermi} {o : Op} {y : Space} {j : ℕ} {B V M s : ℝ}
  {u f : Space → ℂ}

/-- The moments of the sea are limits of Gram determinants. -/
theorem isPSD_seaMoment {u : X → Space → ℂ} (a : X → Space)
    (hu : ∀ x y, Integrable fun t => u x t * conj (u y t) - 1) :
    (IsPSD fun x y => seaDet k fun t => u x t * conj (u y t)) ∧
    IsPSD fun x y => seaMoment k (fun t => u x t * conj (u y t)) ![a x] ![a y] := by
  -- With a source `c` between the two holes, each finite section is still a Gram determinant.
  have key (c : ℝ) (hc : 0 ≤ c) : IsPSD fun x y =>
      sourceDet k (fun t => u x t * conj (u y t)) ((c : ℂ) • sourceOp k (ofDipole (a x, a y))) := by
    have e (p q : X × Orbital) := inner_add_inner_compress (kF := k) (hu p.1 q.1) q.2 p.2
    --> e : ∀ (p q : X × Orbital), have F := fun t => (1 + (u p.1 t * (starRingEnd ℂ) (u q.1 t) - 1)) * (⟪fermiVec (↑k) t, p.2⟫ * ⟪q.2, fermiVec (↑k) t⟫); Integrable F volume ∧ ⟪q.2, p.2⟫ + ⟪q.2, (compress ↑k fun t => u p.1 t * (starRingEnd ℂ) (u q.1 t) - 1) p.2⟫ = ⟪q.2 - (fermiProj ↑k) q.2, p.2 - (fermiProj ↑k) p.2⟫ + ∫ (t : Space), F t
    have h := ((IsPSD.gram fun p : X × Orbital => p.2 - fermiProj k p.2).add (.integral
      (fun t => (IsPSD.rankOne fun p : X × Orbital => u p.1 t * ⟪fermiVec k t, p.2⟫).congr
        fun _ _ => by rw [map_mul, inner_conj_symm]; ring) fun p q => (e p q).1)).add
      ((IsPSD.rankOne fun p : X × Orbital => ⟪fermiVec k (a p.1), p.2⟫).const_mul hc)
    --> h : IsPSD fun x y => (⟪y.2 - (fermiProj ↑k) y.2, x.2 - (fermiProj ↑k) x.2⟫ + ∫ (s : Space), (1 + (u x.1 s * (starRingEnd ℂ) (u y.1 s) - 1)) * (⟪fermiVec (↑k) s, x.2⟫ * ⟪y.2, fermiVec (↑k) s⟫)) + ↑c * (⟪fermiVec (↑k) (a x.1), x.2⟫ * (starRingEnd ℂ) ⟪fermiVec (↑k) (a y.1), y.2⟫)
    simp only [← (e ..).2, inner_conj_symm] at h
    --> h : IsPSD fun x y => ⟪y.2, x.2⟫ + ⟪y.2, (compress ↑k fun t => u x.1 t * (starRingEnd ℂ) (u y.1 t) - 1) x.2⟫ + ↑c * (⟪fermiVec (↑k) (a x.1), x.2⟫ * ⟪y.2, fermiVec (↑k) (a y.1)⟫)
    simp only [sourceOp_ofDipole]
    --> ⊢ IsPSD fun x y => sourceDet (↑k) … (↑c • ketBra (fermiVec (↑k) (a y)) (fermiVec (↑k) (a x)))
    refine .of_tendsto (.of_forall fun s => ?_) fun x y =>
      ((HasDet.one.add (traceLe_compress (kF := k) (hu x y)).1).add
        ((isTraceClass_ketBra ..).smul _)).tendsto_det
    --> s : Finset (BasisIndex Orbital)
    --> ⊢ IsPSD fun x y => (finiteSection s ((1 + compress ↑k fun t => u x t * (starRingEnd ℂ) (u y t) - 1) + ↑c • …)).det
    refine (h.det.comp fun x (i : s) => (x, fixedBasis i.1)).congr
      fun x y => congrArg _ (Matrix.ext fun _ _ => ?_)
    --> x y : X;  x✝¹ x✝ : ↥s  ⊢ (long)
    simp only [finiteSection, Matrix.of_apply, add_apply, smul_apply, one_apply_eq_self,
      inner_add_right, ketBra_apply, inner_smul_right]
  -- The determinant is linear in `c`. Take `c = 0`, and `c → ∞`.
  simp only [sourceDet_smul_sourceOp (hu ..), complexMoment_ofDipole] at key
  --> key : ∀ (c : ℝ), 0 ≤ c → IsPSD fun x y => (seaDet ↑k fun t => u x t * (starRingEnd ℂ) (u y t)) + ↑c * seaMoment (↑k) … ![a x] ![a y]
  refine ⟨by simpa using key 0 le_rfl, .of_tendsto (l := atTop) ((eventually_gt_atTop 0).mono
    fun c hc => ((key c hc.le).const_mul (inv_pos.2 hc).le).congr fun x y => ?_) fun x y =>
      ((tendsto_inv_atTop_zero.ofReal.mul_const (seaDet k fun t => u x t * conj (u y t))).add_const
        (seaMoment k (fun t => u x t * conj (u y t)) ![a x] ![a y])).trans_eq (by simp)⟩
  --> c : ℝ;  hc : 0 < c;  x y : X
  --> ⊢ ↑c⁻¹ * ((seaDet ↑k …) + ↑c * …) = (↑c⁻¹ * seaDet ↑k fun t => u x t * (starRingEnd ℂ) (u y t)) + seaMoment (↑k) (fun t => u x t * (starRingEnd ℂ) (u y t)) ![a x] ![a y]
  simp [mul_add, hc.ne']

/-- Differentiating the vectors of a positive kernel. -/
theorem isPSD_iteratedDeriv {F : X → X → ℂ → ℂ} (hF : ∀ x y, Differentiable ℂ (F x y))
    (h : IsPSD fun p q : X × ℝ => F p.1 q.1 (p.2 + q.2)) :
    IsPSD fun p q : X × Fin 2 => iteratedDeriv (p.2 + q.2) (F p.1 q.1) 0 := by
  refine .of_tendsto (l := 𝓝[≠] 0)
    (.of_forall fun ε : ℝ => h.combine
      (fun p : X × Fin 2 => ![![1, 0], ![-(ε : ℂ)⁻¹, (ε : ℂ)⁻¹]] p.2) fun p i => (p.1, ![0, ε] i))
    fun ⟨x, i⟩ ⟨y, j⟩ => ?_
  --> x✝¹ x✝ : X × Fin 2;  x : X;  i : Fin 2;  y : X;  j : Fin 2
  --> ⊢ Tendsto (fun x_1 => ∑ i_1, ∑ j_1, ![![1, 0], ![-(↑x_1)⁻¹, (↑x_1)⁻¹]] (x, i).2 i_1 * (starRingEnd ℂ) (![![1, 0], ![-(↑x_1)⁻¹, (↑x_1)⁻¹]] (y, j).2 j_1) * F ((x, i).1, ![0, x_1] i_1).1 ((y, j).1, ![0, x_1] j_1).1 (↑((x, i).1, ![0, x_1] i_1).2 + ↑((y, j).1, ![0, x_1] j_1).2)) (𝓝[≠] 0) (𝓝 (iteratedDeriv (↑(x, i).2 + ↑(y, j).2) (F (x, i).1 (y, j).1) 0))
  obtain ⟨r, hr, e⟩ := exists_taylor_two (hF x y)
  --> r : ℂ → ℂ;  hr : Tendsto r (𝓝 0) (𝓝 (iteratedDeriv 2 (F x y) 0 / 2))
  --> e : ∀ (z : ℂ), F x y z = F x y 0 + z * (iteratedDeriv 1 (F x y) 0 + z * r z)
  have l : Tendsto (fun ε : ℝ => (ε : ℂ)) (𝓝[≠] 0) (𝓝 0) :=
    (tendsto_id'.2 nhdsWithin_le_nhds).ofReal
  have lim := ((tendsto_const_nhds (x := (1 - i : ℂ) * (1 - j) * F x y 0)).add
    (((l.mul (hr.comp l)).const_add (iteratedDeriv 1 (F x y) 0)).const_mul ((i - j : ℂ) ^ 2))).add
    ((((hr.comp ((l.add l).trans_eq (by simp))).const_mul 2).sub (hr.comp l)).const_mul
      (2 * i * j : ℂ))
  refine (lim.congr' (eventually_nhdsWithin_of_forall fun ε (hε : ε ≠ 0) => ?_)).trans_eq ?_
  --> ε : ℝ;  hε : ε ≠ 0
  --> ⊢ (1 - ↑↑i) * (1 - ↑↑j) * F x y 0 + (↑↑i - ↑↑j) ^ 2 * (iteratedDeriv 1 (F x y) 0 + ↑ε * (r ∘ fun ε => ↑ε) ε) + 2 * ↑↑i * ↑↑j * (2 * (r ∘ fun x => ↑x + ↑x) ε - (r ∘ fun ε => ↑ε) ε) = ∑ i_1, ∑ j_1, ![![1, 0], ![-(↑ε)⁻¹, (↑ε)⁻¹]] (x, i).2 i_1 * (starRingEnd ℂ) (![![1, 0], ![-(↑ε)⁻¹, (↑ε)⁻¹]] (y, j).2 j_1) * F ((x, i).1, ![0, ε] i_1).1 ((y, j).1, ![0, ε] j_1).1 (↑((x, i).1, ![0, ε] i_1).2 + ↑((y, j).1, ![0, ε] j_1).2)
  · have := Complex.ofReal_ne_zero.2 hε
    --> this : ↑ε ≠ 0
    fin_cases i <;> fin_cases j <;> simp [e ε, e (ε + ε)] <;> field
  --> ⊢ 𝓝 ((1 - ↑↑i) * (1 - ↑↑j) * F x y 0 + (↑↑i - ↑↑j) ^ 2 * (iteratedDeriv 1 (F x y) 0 + 0 * (iteratedDeriv 2 (F x y) 0 / 2)) + 2 * ↑↑i * ↑↑j * (2 * (iteratedDeriv 2 (F x y) 0 / 2) - iteratedDeriv 2 (F x y) 0 / 2)) = 𝓝 …
  · fin_cases i <;> fin_cases j <;> simp
    --> ⊢ 2 * (2 * (iteratedDeriv 2 (F x y) 0 / 2) - iteratedDeriv 2 (F x y) 0 / 2) = iteratedDeriv 2 (F x y) 0
    ring

/-- The exchange term is bounded by the field's action on the two holes. -/
theorem norm_seaExchange_le (hu : IsGentle k u s) (hf : MemLp f ⊤) (h h' : Orbital) :
    ‖seaExchange k u f h h'‖ ≤ ‖mulOp f h‖ * ((1 + 2 * s) * ‖mulOp f h'‖) := by
  have refl : ‖2 * fermiProj k - 1‖ ≤ 1 := by
    nontriviality Orbital →L[ℂ] Orbital
    --> a✝ : Nontrivial (Orbital →L[ℂ] Orbital)
    exact (CStarRing.norm_of_mem_unitary
      (isStarProjection_fermiProj k).two_mul_sub_one_mem_unitary).le
  rw [seaExchange, ← pairing_mulOp _ _ hf, mulOp_comm hf hu.memLp, seaKernel, smul_add,
    add_sub_right_comm, two_smul, two_smul, ← two_mul, two_mul s]
  --> ⊢ ‖pairing ((mulOp f) h) ((2 * fermiProj ↑k - 1 + (amplitude (↑k) u + amplitude (↑k) u)) ((mulOp u) ((mulOp f) h')))‖ ≤ ‖(mulOp f) h‖ * ((1 + (s + s)) * ‖(mulOp f) h'‖)
  exact norm_pairing_le le_rfl (ContinuousLinearMap.le_of_opNorm_le_of_le _
    (norm_add_le_of_le refl (norm_add_le_of_le hu.norm_le hu.norm_le))
    ((norm_mulOp_apply_le hu.memLp (fun x => (hu.norm_eq x).le) le_rfl).trans_eq (one_mul _)))

theorem isGentle_one : IsGentle k (fun _ => 1) 0 := by
  have e : excitation k (fun _ => 1) = 0 := by
    rw [excitation, mulOp_const, one_smul, one_mul, (isStarProjection_fermiProj k).one_sub_mul_self]
  --> e : (excitation ↑k fun x => 1) = 0
  exact ⟨⟨isKick_one, by simp [e]⟩, by simp [amplitude, e]⟩

theorem conj_feedbackField (t : Space) : conj (feedbackField o y t) = feedbackField o y t := by
  simp only [feedbackField, ← ofSpace_sub, map_mul, map_ofNat, conj_jet]

namespace HasSeries

variable (H : HasSeries)
include H

theorem isSchwartz_field (o : Op) (y : Space) : IsSchwartz (feedbackField o y) :=
  ((H.isSchwartz_shift o y).add (H.isSchwartz_shift o y).conjugate).congr fun t => by
    --> ⊢ jets 4 I o (ofSpace (y - t)) + (starRingEnd ℂ) (jets 4 I o (ofSpace (y - t))) = feedbackField o y t
    rw [conj_jets, jets, jets, feedbackField, ofSpace_sub]; /-> ⊢ jet 4 o (ofSpace y - ofSpace t) + I * jet (4 + 1) o (ofSpace y - ofSpace t) + (jet 4 o (ofSpace y - ofSpace t) + -I * jet (4 + 1) o (ofSpace y - ofSpace t)) = 2 * jet 4 o (ofSpace y - ofSpace t) -/ ring

theorem differentiable_source (A : ComplexEnds) (m : ℂ) :
    Differentiable ℂ fun z => insertion kF A (z * m) (z * feedbackField o y ·) :=
  H.differentiable_insertion (H.isEntireField_feedback (differentiable_const _) differentiable_id)
    (differentiable_const A) (by fun_prop)

/-- **Wick's theorem** for the first two moments. Here `D` has the determinants, `μ` is the mean
field, and `x` is the field of the exchange hole. -/
theorem wick (ho : o ≠ .one) {A : Dipole} {u : ℕ → Space → ℂ}
    (e : ∀ s, dipoleKick (series s).eval A = u s) (hu : ∀ s < 2, IsWeakKick (kF s) (u s))
    (y : Space) (m : ℂ) :
    let f := feedbackField o y
    let G (z : ℂ) := insertion kF (ofDipole A) (z * m) (z * f ·)
    let D := Real.exp (-noise (series 2).eval A A / 2) * (seaDet (kF 0) (u 0) * seaDet (kF 1) (u 1))
    let μ := m + ∑ s ∈ range 2, ∫ t, f t * transitionDensity (kF s) (u s) t
    let x := pairing (dressed (kF 0) (u 0) A.1) (mulOp f (mulOp (u 0) (dressed (kF 0) (u 0) A.2)))
    iteratedDeriv 1 G 0 = D * (green (kF 0) (u 0) A.1 A.2 * μ - x) ∧
    iteratedDeriv 2 G 0 =
      D * (green (kF 0) (u 0) A.1 A.2 * (μ ^ 2 + ∑ s ∈ range 2, seaVariance (kF s) (u s) f) -
        2 * μ * x +
        seaExchange (kF 0) (u 0) f (dressed (kF 0) (u 0) A.1) (dressed (kF 0) (u 0) A.2)) := by
  have S := H.isSchwartz_field o y
  --> S : IsSchwartz (feedbackField o y)
  have mean (s) (hs : s < 2) :
      ∫ t, feedbackField o y t * (transitionDensity (kF s) (u s) t + fermiKernel (kF s) 0) =
        ∫ t, feedbackField o y t * transitionDensity (kF s) (u s) t := by
    simp only [mul_add]
    --> ⊢ ∫ (t : Space), … + feedbackField o y t * ↑(fermiKernel (↑(kF s)) 0) = ∫ (t : Space), feedbackField o y t * transitionDensity (↑(kF s)) (u s) t
    refine (integral_add ((S.memLp 2).integrable_mul
        ((hu s hs).hasDiag_amplitude.normLe (((hu s hs).isHS _).mul_right _).hsLe).1)
      (S.integrable.mul_const _)).trans ?_
    --> ⊢ (∫ (a : Space), (feedbackField o y * transitionDensity (↑(kF s)) (u s)) a) + ∫ (a : Space), feedbackField o y a * ↑(fermiKernel (↑(kF s)) 0) = …
    simp [integral_mul_const, feedbackField, integral_const_mul, integral_jet (H 4 (by decide)) ho]
  have c (s hs) := exists_cumulants (hu s hs) S.integrable S.bounded.choose_spec A.1 A.2
  obtain ⟨⟨r₀, r, l₀, l, h₀⟩, r₁, _, l₁, -, h₁⟩ := And.intro (c 0 two_pos) (c 1 one_lt_two)
  --> r₀ r : ℂ → ℂ;  l₀ : Tendsto r₀ (𝓝[≠] 0) (𝓝 (seaVariance (kF 0) (u 0) (feedbackField o y) / 2))
  --> l : Tendsto r (𝓝[≠] 0) (𝓝 (seaExchange (kF 0) (u 0) (feedbackField o y) (dressed (kF 0) (u 0) A.1) (dressed (kF 0) (u 0) A.2) / 2))
  --> r₁ w✝ : ℂ → ℂ;  l₁ : Tendsto r₁ (𝓝[≠] 0) (𝓝 (seaVariance (kF 1) (u 1) (feedbackField o y) / 2))
  simp only [sum_range_succ, sum_range_zero, zero_add]
  refine iteratedDeriv_of_cumulants (H.differentiable_source _ _)
    ((l₀.add l₁).trans_eq (by rw [add_div])) l ?_
  --> ⊢ ∀ᶠ (z : ℂ) in 𝓝[≠] 0, (insertion kF (ofDipole A) (z * m) fun x => z * feedbackField o y x) = … * exp (z * (m + ((∫ (t : Space), feedbackField o y t * transitionDensity (↑(kF 0)) (u 0) t) + ∫ (t : Space), feedbackField o y t * transitionDensity (↑(kF 1)) (u 1) t) + z * (r₀ z + r₁ z))) * (green (↑(kF 0)) (u 0) A.1 A.2 + z * (-pairing (dressed (kF 0) (u 0) A.1) ((mulOp (feedbackField o y)) …) + z * r z))
  filter_upwards [h₀, h₁] with z h₀ h₁
  --> z : ℂ
  rw [H.insertion_ofDipole, e, e, h₀.2, h₀.1, h₁.1, mean 0 two_pos, mean 1 one_lt_two,
    div_eq_iff (Complex.ofReal_ne_zero.2 ν_pos.ne')]
  simp only [mul_add, Complex.exp_add]
  ring

end HasSeries

/-- Kicks are unitary, so the free variance bounds the moments. -/
theorem HeightChecks.norm_spinMoment_ofSpace_le (H : HeightChecks) (ho : o ≠ .one) (hj : j ≤ 2)
    {A : Dipole} (hV : ∑ s ∈ range 2, (seaVariance (kF s) (fun _ => 1) (feedbackField o y)).re ≤ V)
    (hB : ∀ t, ‖feedbackField o y t‖ ≤ B) (hM : ‖ownField o A y‖ ≤ M) :
    ‖spinMoment kF j o (ofDipole A) (ofSpace y)‖ ≤ (kF 0 : ℝ) ^ 3 * (M + √(V + B ^ 2)) ^ j := by
  have filled := pow_nonneg (kF 0).nonneg 3
  --> filled : 0 ≤ ↑(kF 0) ^ 3
  let D (A : Dipole) : ℂ := Real.exp (-noise (series 2).eval A A / 2)
  let F (a b : Space) (z : ℂ) :=
    insertion kF (ofDipole (a, b)) (z * 0) (z * feedbackField o y ·) / D (a, b)
  have D₀ (A) : D A ≠ 0 := Complex.ofReal_ne_zero.2 (Real.exp_ne_zero _)
  have dF (a b) : Differentiable ℂ (F a b) := (H.cells.differentiable_source _ _).div_const _
  -- Give each end its own phase and a real source. The generating function is then a positive
  -- kernel, and so are its derivatives in the sources.
  let v (s) (p : Space × ℝ) (t) := cis ((series s).eval (t - p.1)) * exp (p.2 * feedbackField o y t)
  have ev (s p q t) : v s p t * conj (v s q t) =
      dipoleKick (series s).eval (p.1, q.1) t * exp ((p.2 + q.2) * feedbackField o y t) := by
    simp only [v, dipoleKick, sub_eq_add_neg (G := ℝ), cis_add, add_mul, Complex.exp_add, map_mul,
      conj_cis, ← Complex.exp_conj, Complex.conj_ofReal, conj_feedbackField]
    --> ⊢ cis ((series s).eval (t - p.1)) * exp (↑p.2 * feedbackField o y t) * (cis (-(series s).eval (t - q.1)) * exp (↑q.2 * feedbackField o y t)) = cis ((series s).eval (t - p.1)) * cis (-(series s).eval (t - q.1)) * (exp (↑p.2 * feedbackField o y t) * exp (↑q.2 * feedbackField o y t))
    ring
  have sea (s) (hs : s < 9) := isPSD_seaMoment (k := kF s) (u := v s) Prod.fst fun p q => by
    --> s : ℕ;  hs : s < 9;  p q : Space × ℝ
    --> ⊢ Integrable (fun t => v s p t * (starRingEnd ℂ) (v s q t) - 1) volume
    simp only [ev, ← (H.cells.continues s hs).kick_ofDipole]
    --> ⊢ Integrable (fun t => complexKick (series s).extend (ofDipole (p.1, q.1)) t * exp ((↑p.2 + ↑q.2) * feedbackField o y t) - 1) volume
    exact (H.cells.isEntireField_kick (differentiable_const _)
      (H.cells.isEntireField_feedback (differentiable_const _) differentiable_fun_id)
      s hs).integrable _
  --> sea : ∀ s < 9, (IsPSD fun x y => seaDet ↑(kF s) fun t => v s x t * (starRingEnd ℂ) (v s y t)) ∧ IsPSD fun x y => seaMoment (↑(kF s)) (fun t => v s x t * (starRingEnd ℂ) (v s y t)) ![x.1] ![y.1]
  have psd := isPSD_iteratedDeriv dF <| (((sea 0 (by decide)).2.mul (sea 1 (by decide)).1).const_mul
    (inv_pos.2 ν_pos).le).congr fun p q => eq_div_of_mul_eq (D₀ _) (by
      --> p q : Space × ℝ
      --> ⊢ ↑ν⁻¹ * (seaMoment (↑(kF 0)) (fun t => v 0 p t * (starRingEnd ℂ) (v 0 q t)) ![p.1] ![q.1] * seaDet ↑(kF 1) fun t => v 1 p t * (starRingEnd ℂ) (v 1 q t)) * D (p.1, q.1) = insertion kF (ofDipole (p.1, q.1)) ((↑p.2 + ↑q.2) * 0) fun x => (↑p.2 + ↑q.2) * feedbackField o y x
      simp only [ev, H.cells.insertion_ofDipole, D, mul_zero, Complex.exp_zero, Complex.ofReal_inv]
      ring)
  -- On the diagonal the kicks cancel, which leaves the free sea with one hole.
  --> psd : IsPSD fun p q => iteratedDeriv (↑p.2 + ↑q.2) (F p.1 q.1) 0
  have diag (a) (i : Fin 2) :
      (iteratedDeriv (i + i) (F a a) 0).re ≤ (kF 0 : ℝ) ^ 3 * (V + B ^ 2) ^ i.1 := by
    have e (s) : dipoleKick (series s).eval (a, a) = fun _ => 1 := funext (by simp [dipoleKick])
    --> e : ∀ (s : ℕ), dipoleKick (series s).eval (a, a) = fun x => 1
    have R (k) : seaInverse k (fun _ => 1) = 1 := by rw [seaInverse, toeplitz_one, Ring.inverse_one]
    --> R : ∀ (k : ℝ), (seaInverse k fun x => 1) = 1
    have g : green (kF 0) (fun _ => 1) a a = ((kF 0 : ℝ) ^ 3 : ℝ) := by
      simpa [seaMoment_one, seaDet_one, fermiKernel_zero_eq_mul (kF := kF 0), mul_comm (ν : ℂ),
          ν_pos.ne'] using
        (seaMoment_eq_det_green (isGentle_one (k := kF 0)).1 ![a] ![a]).symm
    --> g : green (↑(kF 0)) (fun x => 1) a a = ↑(↑(kF 0) ^ 3)
    have hf := (H.cells.isSchwartz_field o y).memLp ⊤
    --> hf : MemLp (feedbackField o y) ⊤ volume
    fin_cases i
    --> ⊢ (iteratedDeriv (↑((fun i => i) ⟨0, ⋯⟩) + ↑((fun i => i) ⟨0, ⋯⟩)) (F a a) 0).re ≤ ↑(kF 0) ^ 3 * (V + B ^ 2) ^ ↑((fun i => i) ⟨0, ⋯⟩)
    · simp [F, D, H.cells.insertion_ofDipole, e, noise, seaMoment_one, seaDet_one, ν_pos.ne',
        fermiKernel_zero_eq_mul (kF := kF 0), -Complex.ofReal_pow]
    --> ⊢ (iteratedDeriv (↑((fun i => i) ⟨1, ⋯⟩) + ↑((fun i => i) ⟨1, ⋯⟩)) (F a a) 0).re ≤ ↑(kF 0) ^ 3 * (V + B ^ 2) ^ ↑((fun i => i) ⟨1, ⋯⟩)
    have x := (Complex.re_le_norm _).trans
      (norm_seaExchange_le (k := kF 0) isGentle_one hf (freeHole (kF 0) a) (freeHole (kF 0) a))
    --> x : (seaExchange (kF 0) (fun x => 1) (feedbackField o y) (freeHole (↑(kF 0)) a) (freeHole (↑(kF 0)) a)).re ≤ ‖(mulOp (feedbackField o y)) (freeHole (↑(kF 0)) a)‖ * ((1 + 2 * 0) * ‖(mulOp (feedbackField o y)) (freeHole (↑(kF 0)) a)‖)
    simp only [F, iteratedDeriv_div_const,
      (H.cells.wick (kF := kF) ho e (fun _ _ => isGentle_one.1) y 0).2]
    simp [D, noise, seaDet_one, g, transitionDensity, R, dressed, -inner_self_eq_norm_sq_to_K,
      inner_fermiVec, -Complex.ofReal_pow]
    --> ⊢ ↑(kF 0) ^ 3 * ∑ i ∈ range 2, (seaVariance (kF i) (fun x => 1) (feedbackField o y)).re + (seaExchange (kF 0) (fun x => 1) (feedbackField o y) (freeHole (↑(kF 0)) a) (freeHole (↑(kF 0)) a)).re ≤ ↑(kF 0) ^ 3 * (V + B ^ 2)
    linear_combination x + (kF 0 : ℝ) ^ 3 * hV + B ^ 2 * norm_freeHole_sq (kF := kF 0) a +
      pow_le_pow_left₀ (norm_nonneg _) (norm_mulOp_apply_le hf hB (le_refl ‖freeHole (kF 0) a‖)) 2
  -- Schwarz's inequality gives the other entries.
  have le (i) (hi : i ≤ 2) :
      ‖iteratedDeriv i (F A.1 A.2) 0‖ ≤ (kF 0 : ℝ) ^ 3 * √(V + B ^ 2) ^ i := by
    have h (a b) := (psd.norm_le (x := (A.1, a)) (y := (A.2, b)) (diag ..) (diag ..)).trans_eq <| by
      --> a b : Fin 2
      --> ⊢ √(↑(kF 0) ^ 3 * (V + B ^ 2) ^ ↑(A.1, a).2) * √(↑(kF 0) ^ 3 * (V + B ^ 2) ^ ↑(A.2, b).2) = ?m.941 a b
      rw [Real.sqrt_mul filled, Real.sqrt_mul filled, mul_mul_mul_comm, Real.mul_self_sqrt filled]
    --> h : ∀ (a b : Fin 2), ‖iteratedDeriv (↑(A.1, a).2 + ↑(A.2, b).2) (F (A.1, a).1 (A.2, b).1) 0‖ ≤ ↑(kF 0) ^ 3 * (√((V + B ^ 2) ^ ↑(A.1, a).2) * √((V + B ^ 2) ^ ↑(A.2, b).2))
    interval_cases i
    --> hi : 0 ≤ 2  ⊢ ‖iteratedDeriv 0 (F A.1 A.2) 0‖ ≤ ↑(kF 0) ^ 3 * √(V + B ^ 2) ^ 0
    exacts [by simpa using h 0 0, by simpa using h 0 1, by simpa [sq] using h 1 1]
  -- Leibniz's rule adds the field of the ends themselves.
  have e : spinMoment kF j o (ofDipole A) (ofSpace y) =
      iteratedDeriv j (fun z => D A * (exp (ownField o A y * z) * F A.1 A.2 z)) 0 :=
    congrArg (iteratedDeriv j · 0) (funext fun z => by
      --> z : ℂ
      --> ⊢ (insertion kF (ofDipole A) (z * (jets 4 I o (ofSpace y - (ofDipole A).1) + jets 4 (-I) o (ofSpace y - (ofDipole A).2))) fun t => z * (2 * jet 4 o (ofSpace y - ofSpace t))) = D A * (exp (ownField o A y * z) * F A.1 A.2 z)
      rw [mul_left_comm, mul_div_cancel₀ _ (D₀ A), mul_zero, mul_comm _ z]
      --> ⊢ … = exp (z * ownField o A y) * insertion kF (ofDipole (A.1, A.2)) 0 fun x => z * feedbackField o y x
      simp only [insertion, Complex.exp_zero, ownField, feedbackField, ofDipole]
      ring)
  rw [e, iteratedDeriv_const_mul_field,
    iteratedDeriv_fun_mul (by fun_prop) (dF _ _).contDiff.contDiffAt, add_pow, mul_sum _ _ (_ ^ 3)]
  --> ⊢ ‖D A * ∑ i ∈ range (j + 1), ↑(j.choose i) * iteratedDeriv i (fun z => exp (ownField o A y * z)) 0 * iteratedDeriv (j - i) (F A.1 A.2) 0‖ ≤ ∑ i ∈ range (j + 1), ↑(kF 0) ^ 3 * (M ^ i * √(V + B ^ 2) ^ (j - i) * ↑(j.choose i))
  refine (norm_mul_le_of_le ?_ (norm_sum_le_of_le _ fun i _ => ?_)).trans_eq (one_mul _)
  --> ⊢ ‖D A‖ ≤ 1
  · simpa [D, (H.cells.continues 2).noise_ofDipole, Numerics.up_noise_rise] using
      H.norm_damping_le (A := ofDipole A) (τ := 0) (by simp [EndsInStrip, ofDipole])
  --> i : ℕ;  x✝ : i ∈ range (j + 1)
  --> ⊢ ‖↑(j.choose i) * iteratedDeriv i (fun z => exp (ownField o A y * z)) 0 * iteratedDeriv (j - i) (F A.1 A.2) 0‖ ≤ ↑(kF 0) ^ 3 * (M ^ i * √(V + B ^ 2) ^ (j - i) * ↑(j.choose i))
  · rw [mul_rotate, iteratedDeriv_cexp_const_mul, ← mul_assoc (_ ^ 3), mul_left_comm (_ ^ 3)]
    --> ⊢ ‖(fun s => ownField o A y ^ i * exp (ownField o A y * s)) 0 * iteratedDeriv (j - i) (F A.1 A.2) 0 * ↑(j.choose i)‖ ≤ M ^ i * (↑(kF 0) ^ 3 * √(V + B ^ 2) ^ (j - i)) * ↑(j.choose i)
    exact norm_mul_le_of_le
      (norm_mul_le_of_le (by simpa using pow_le_pow_left₀ (norm_nonneg _) hM i) (le _ (by omega)))
      (by simp)

end Jellium.TwoSided.Kinetic

end Jellium.Upper.TwoSided.Kinetic.Schwarz

section Jellium.Upper.TwoSided.Kinetic.Truncation

/-!
# Replacing the sea by a part of it

A vector field `b` acts twice on a hole, with a hole or a particle in between. The projection `P`
onto the holes may be replaced by a smaller one `E`, if `b` nearly annihilates the difference.

The results are `Truncates.blocks` and `Truncates.variance`.
-/

open Finset Jellium.Kick Jellium.Math
open scoped Shortcuts

namespace Jellium.TwoSided.Kinetic

variable {H : Type*} [NormedAddCommGroup H] [InnerProductSpace ℂ H] [CompleteSpace H]
  {P E : H →L[ℂ] H} {b : Fin 3 → H →L[ℂ] H} {α s ℓ μ δ : ℝ}

/-- The operator `b (α P - 1) b`. With `Q = 1 - P`, the middle is `-Q` for `α = 1`, and `P - Q` for
`α = 2`. -/
noncomputable def bounce (b : Fin 3 → H →L[ℂ] H) (α : ℝ) (P : H →L[ℂ] H) : H →L[ℂ] H :=
  (α : ℂ) • ∑ k, b k * P * b k - ∑ k, b k * b k

theorem star_bounce (hb : ∀ k, star (b k) = b k) (hP : star P = P) :
    star (bounce b α P) = bounce b α P := by
  simp only [bounce, star_sub, star_smul, star_sum, star_mul, hb, hP, mul_assoc, Complex.star_def,
    Complex.conj_ofReal]

omit [CompleteSpace H] in
theorem bounce_one : bounce b 1 P = -∑ k, b k * (1 - P) * b k := by
  simp only [bounce, Complex.ofReal_one, one_smul, mul_sub, sub_mul, mul_one, sum_sub_distrib,
    neg_sub]

theorem norm_proj_apply_sq (hP : IsStarProjection P) (v : H) :
    ‖P v‖ ^ 2 = (inner ℂ v (P v)).re := by
  rw [← inner_self_eq_norm_sq (𝕜 := ℂ), ← inner_star_apply, hP.2.star_eq]
  --> ⊢ RCLike.re (inner ℂ v (P (P v))) = (inner ℂ v (P v)).re
  exact congr((inner ℂ v ($(hP.1.eq) v)).re)

theorem norm_sub_proj_apply_sq (hP : IsStarProjection P) (v : H) :
    ‖(1 - P) v‖ ^ 2 = ‖v‖ ^ 2 - ‖P v‖ ^ 2 := by
  rw [norm_proj_apply_sq hP.one_sub, norm_proj_apply_sq hP, ← inner_self_eq_norm_sq (𝕜 := ℂ)]
  --> ⊢ (inner ℂ v ((1 - P) v)).re = RCLike.re (inner ℂ v v) - (inner ℂ v (P v)).re
  exact congrArg Complex.re (inner_sub_right ..)

private theorem hsLe_smul_sum (hα : |α| ≤ 2) (h : ∀ k, HSLe (b k) s) :
    HSLe ((α : ℂ) • ∑ k, b k) (6 * s) := by
  have key := ((h 0).add (h 1)).add (h 2)
  --> key : HSLe (b 0 + b 1 + b 2) (s + s + s)
  rw [← Fin.sum_univ_three] at key
  --> key : HSLe (∑ i, b i) (s + s + s)
  refine ⟨key.1.smul _, ?_⟩
  --> ⊢ hsNorm (↑α • ∑ k, b k) ≤ 6 * s
  rw [hsNorm_smul, Complex.norm_real]
  --> ⊢ ‖α‖ * hsNorm (∑ k, b k) ≤ 6 * s
  exact (mul_le_mul hα key.2 (hsNorm_nonneg _) two_pos.le).trans_eq (by ring)

/-- The field `b` has the size `s` on `P`. The part `E` of `P` misses at most `ℓ` of the field, and
`μ` of its square. All these are Hilbert–Schmidt norms. -/
structure Truncates (P E : H →L[ℂ] H) (b : Fin 3 → H →L[ℂ] H) (s ℓ μ : ℝ) : Prop where
  whole : IsStarProjection P
  part : IsStarProjection E
  le : P * E = E
  real k : star (b k) = b k
  size k : HSLe (b k * P) s
  leak k : HSLe (b k * (P - E)) ℓ
  leak_sq : HSLe ((∑ k, b k * b k) * (P - E)) μ

namespace Truncates

variable (h : Truncates P E b s ℓ μ)
include h

theorem rest : IsStarProjection (P - E) := h.part.sub_of_mul_eq_right h.whole h.le

theorem leak_star (k : Fin 3) : HSLe ((P - E) * b k) ℓ :=
  (h.leak k).star.congr (by rw [star_mul, h.real, h.rest.2.star_eq])

/-- Replacing the sea in the middle costs only the square of the leak. -/
theorem bounce_sub (hα : |α| ≤ 2) : HSLe (bounce b α P - bounce b α E) (6 * (ℓ * ℓ)) := by
  refine (hsLe_smul_sum hα fun k => (h.leak k).mul_right (h.leak_star k).norm_le).congr ?_
  --> ⊢ ↑α • ∑ k, b k * (P - E) * ((P - E) * b k) = bounce b α P - bounce b α E
  rw [bounce, bounce, sub_sub_sub_cancel_right, ← smul_sub, ← sum_sub_distrib]
  --> ⊢ ↑α • ∑ k, b k * (P - E) * ((P - E) * b k) = ↑α • ∑ x, (b x * P * b x - b x * E * b x)
  refine congrArg _ (sum_congr rfl fun k _ => ?_)
  --> k : Fin 3;  x✝ : k ∈ univ  ⊢ b k * (P - E) * ((P - E) * b k) = b k * P * b k - b k * E * b k
  rw [← mul_assoc, mul_assoc (b k), h.rest.1.eq, mul_sub, sub_mul]

/-- The two blocks of `bounce` that start in the sea. -/
theorem blocks (hα : |α| ≤ 2) (hδ : 6 * (ℓ + s) * ℓ + μ ≤ δ) :
    HSLe (P * bounce b α P * P - E * bounce b α E * E) (2 * δ) ∧
    HSLe ((1 - P) * bounce b α P * P - (1 - E) * bounce b α E * E) (3 * δ) := by
  have h₁ : HSLe (bounce b α E * (P - E)) (6 * (s * ℓ) + μ) := by
    refine ((hsLe_smul_sum hα fun k => ((h.size k).contract_right h.part.norm_le).mul_right
      (h.leak k).norm_le).sub h.leak_sq).congr ?_
    --> ⊢ ↑α • ∑ k, b k * P * E * (b k * (P - E)) - (∑ k, b k * b k) * (P - E) = bounce b α E * (P - E)
    simp only [bounce, sub_mul, smul_mul_assoc, sum_mul, mul_assoc (b _), h.le, mul_assoc E]
  have h₂ := ((h.bounce_sub hα).contract_right h.whole.norm_le).add h₁
  --> h₂ : HSLe ((bounce b α P - bounce b α E) * P + bounce b α E * (P - E)) (6 * (ℓ * ℓ) + (6 * (s * ℓ) + μ))
  have h₃ := h₁.star.contract_right h.part.norm_le
  --> h₃ : HSLe (star (bounce b α E * (P - E)) * E) (6 * (s * ℓ) + μ)
  rw [star_mul, star_bounce h.real h.part.2, h.rest.2.star_eq] at h₃
  --> h₃ : HSLe ((P - E) * bounce b α E * E) (6 * (s * ℓ) + μ)
  have h₄ := (h₂.contract_left h.whole.norm_le).add h₃
  --> h₄ : HSLe (P * ((bounce b α P - bounce b α E) * P + bounce b α E * (P - E)) + (P - E) * bounce b α E * E) (6 * (ℓ * ℓ) + (6 * (s * ℓ) + μ) + (6 * (s * ℓ) + μ))
  refine ⟨(h₄.congr ?_).mono ?_, ((h₂.sub h₄).congr ?_).mono ?_⟩
  any_goals linarith [mul_self_nonneg ℓ]
  --> ⊢ P * ((bounce b α P - bounce b α E) * P + bounce b α E * (P - E)) + (P - E) * bounce b α E * E = P * bounce b α P * P - E * bounce b α E * E
  all_goals simp only [mul_sub, sub_mul, mul_add, one_mul, mul_assoc]; abel

/-- The variance of the field is a trace over the orthonormal basis `e` of `E`. -/
theorem variance {ι : Type*} {t : Finset ι} {e : ι → H}
    (he : ∀ A, hsNorm (A * E) ^ 2 = ∑ i ∈ t, ‖A (e i)‖ ^ 2) :
    |∑ k, hsNorm ((1 - P) * (b k * P)) ^ 2 + ∑ i ∈ t, (inner ℂ (e i) (bounce b 1 E (e i))).re| ≤
      3 * ℓ ^ 2 := by
  -- We omit the holes outside `E`, and wrongly count them as particles. These two errors have
  -- opposite signs.
  have key (k) : |hsNorm ((1 - P) * (b k * P)) ^ 2 -
      ∑ i ∈ t, (inner ℂ (e i) ((b k * (1 - E) * b k) (e i))).re| ≤ ℓ ^ 2 := by
    have split (v) : (inner ℂ v ((b k * (1 - E) * b k) v)).re =
        ‖((1 - P) * b k) v‖ ^ 2 + ‖((P - E) * b k) v‖ ^ 2 := by
      change (inner ℂ v (b k ((1 - E) (b k v)))).re = ‖(1 - P) (b k v)‖ ^ 2 + ‖(P - E) (b k v)‖ ^ 2
      rw [norm_proj_apply_sq h.whole.one_sub, norm_proj_apply_sq h.rest, ← Complex.add_re,
        ← inner_add_right, ← inner_star_apply (b k), h.real, ← sub_add_sub_cancel 1 P E]
      --> ⊢ (inner ℂ v ((b k) ((1 - P + (P - E)) ((b k) v)))).re = (inner ℂ v ((b k) ((1 - P) ((b k) v) + (P - E) ((b k) v)))).re
      rfl
    rw [((h.size k).1.mul_left _).hsNorm_sq_eq_add h.part]
    --> ⊢ |hsNorm ((1 - P) * (b k * P) * E) ^ 2 + hsNorm ((1 - P) * (b k * P) * (1 - E)) ^ 2 - …| ≤ ℓ ^ 2
    simp only [split, sum_add_distrib, ← he]
    --> ⊢ |… - (hsNorm ((1 - P) * b k * E) ^ 2 + hsNorm ((P - E) * b k * E) ^ 2)| ≤ ℓ ^ 2
    simp only [mul_assoc, mul_one_sub P, h.le, add_sub_add_left_eq_sub]
    --> ⊢ |hsNorm ((1 - P) * (b k * (P - E))) ^ 2 - hsNorm ((P - E) * (b k * E)) ^ 2| ≤ ℓ ^ 2
    exact abs_sub_le_of_nonneg_of_le (sq_nonneg _)
      ((h.leak k).contract_left h.whole.one_sub.norm_le).sq_le (sq_nonneg _)
      (((h.leak_star k).contract_right h.part.norm_le).congr (mul_assoc ..)).sq_le
  simp only [bounce_one, neg_apply, _root_.sum_apply, inner_neg_right, inner_sum, Complex.neg_re,
    Complex.re_sum, sum_neg_distrib, sum_comm (s := t), ← sub_eq_add_neg,
    ← sum_sub_distrib (s := univ)]
  --> ⊢ |∑ x, (hsNorm ((1 - P) * (b x * P)) ^ 2 - ∑ x_1 ∈ t, (inner ℂ (e x_1) ((b x * (1 - E) * b x) (e x_1))).re)| ≤ 3 * ℓ ^ 2
  exact (abs_sum_le_sum_abs ..).trans ((sum_le_sum fun k _ => key k).trans (by simp))

end Truncates

end Jellium.TwoSided.Kinetic

end Jellium.Upper.TwoSided.Kinetic.Truncation

section Jellium.Upper.TwoSided.Kinetic.Spherical

/-!
# Spherical waves in the sea

We number Zernike's orbitals by their degree `n = l + 2 p`, which alone fixes their radial factor.
A component of the unit vector changes `l` by one. If it acts twice, and we sum over components and
over the intermediate `m`, the harmonic comes back with the `hopWeight`.
-/

open MeasureTheory Finset Real Jellium.Kick Jellium.Math
open scoped Shortcuts ComplexConjugate InnerProductSpace

namespace Jellium.TwoSided.Kinetic

variable {kF : Fermi} {v w : Orbital} {a a' : ℝ → ℝ} {Y Y' : Space → ℂ} {N l l' n : ℕ} {m m' : ℤ}

/-! ### Separation of variables -/

/-- A function of the radius times a function of the direction. -/
noncomputable def separated (a : ℝ → ℝ) (Y : Space → ℂ) (x : Space) : ℂ := a ‖x‖ * Y (‖x‖⁻¹ • x)

/-- The orbital `v` has the radial factor `a` and the angular factor `Y`. -/
def HasForm (v : Orbital) (a : ℝ → ℝ) (Y : Space → ℂ) : Prop := ∀ᵐ x, v.toFun x = separated a Y x

theorem ae_norm_direction : ∀ᵐ x : Space, ‖‖x‖⁻¹ • x‖ = 1 :=
  (volume.ae_ne 0).mono fun _ => norm_smul_inv_norm (𝕜 := ℝ)

/-- The values of a linear combination of orbitals. -/
theorem toFun_finsetSum {ι : Type*} (s : Finset ι) {v : ι → Orbital} {f : ι → Space → ℂ}
    (h : ∀ i ∈ s, ∀ᵐ x, (v i).toFun x = f i x) (c : ι → ℂ) :
    ∀ᵐ x, (∑ i ∈ s, c i • v i).toFun x = ∑ i ∈ s, c i * f i x := by
  induction s using Finset.cons_induction with
  --> h : ∀ i ∈ ∅, ∀ᵐ (x : Space), (v i).toFun x = f i x
  --> ⊢ ∀ᵐ (x : Space), (∑ i ∈ ∅, c i • v i).toFun x = ∑ i ∈ ∅, c i * f i x
  | empty => exact (Orbital.toFun_smul 0 0).mono fun x hx => by simpa using hx
  | cons i s _ ih =>
    --> i : ι;  h✝ : i ∉ s
    --> ih : (∀ i ∈ s, ∀ᵐ (x : Space), (v i).toFun x = f i x) → ∀ᵐ (x : Space), (∑ i ∈ s, c i • v i).toFun x = ∑ i ∈ s, c i * f i x
    --> h : ∀ i_1 ∈ cons i s h✝, ∀ᵐ (x : Space), (v i_1).toFun x = f i_1 x
    --> ⊢ ∀ᵐ (x : Space), (∑ i ∈ cons i s h✝, c i • v i).toFun x = ∑ i ∈ cons i s h✝, c i * f i x
    rw [forall_mem_cons] at h
    --> h : (∀ᵐ (x : Space), (v i).toFun x = f i x) ∧ ∀ x ∈ s, ∀ᵐ (x_1 : Space), (v x).toFun x_1 = f x x_1
    filter_upwards [h.1, ih h.2, Orbital.toFun_smul (c i) (v i),
      Orbital.toFun_add (c i • v i) (∑ i ∈ s, c i • v i)] with x h₁ h₂ h₃ h₄
    --> x : Space;  h₁ : (v i).toFun x = f i x;  h₂ : (∑ i ∈ s, c i • v i).toFun x = ∑ i ∈ s, c i * f i x
    --> h₃ : (c i • v i).toFun x = (c i • (v i).toFun) x
    --> h₄ : (c i • v i + ∑ i ∈ s, c i • v i).toFun x = ((c i • v i).toFun + (∑ i ∈ s, c i • v i).toFun) x
    simp only [sum_cons, h₄, Pi.add_apply, h₃, Pi.smul_apply, h₁, h₂, smul_eq_mul]

theorem integral_separated_mul (ha : Continuous a) (ha' : Continuous a') (hY : Continuous Y)
    (hY' : Continuous Y') :
    ∫ x, separated a' Y' x * conj (separated a Y x) =
      (∫ r in .Ioi 0, r ^ 2 * (a r * a' r) : ℝ) * ∫ ω, conj (Y ω) * Y' ω ∂sphereMeasure := by
  refine integral_separated (by unfold separated; fun_prop) fun r hr ω hω => ?_
  --> r : ℝ;  hr : r > 0;  ω : Space;  hω : ‖ω‖ = 1
  --> ⊢ separated a' Y' (r • ω) * (starRingEnd ℂ) (separated a Y (r • ω)) = ↑(a r * a' r) * ((starRingEnd ℂ) (Y ω) * Y' ω)
  simp only [separated, norm_smul, hω, norm_of_nonneg hr.le, mul_one, inv_smul_smul₀ hr.ne',
    map_mul, Complex.conj_ofReal, Complex.ofReal_mul]
  --> ⊢ ↑(a' r) * Y' ω * (↑(a r) * (starRingEnd ℂ) (Y ω)) = ↑(a r) * ↑(a' r) * ((starRingEnd ℂ) (Y ω) * Y' ω)
  ring

namespace HasForm

/-- The scalar product separates into a radial and an angular integral. -/
theorem inner_eq (h : HasForm v a Y) (h' : HasForm w a' Y') (ha : Continuous a := by fun_prop)
    (ha' : Continuous a' := by fun_prop) (hY : Continuous Y := by fun_prop)
    (hY' : Continuous Y' := by fun_prop) :
    ⟪v, w⟫_ℂ =
      (∫ r in .Ioi 0, r ^ 2 * (a r * a' r) : ℝ) * ∫ ω, conj (Y ω) * Y' ω ∂sphereMeasure := by
  rw [Orbital.inner_eq, ← integral_separated_mul ha ha' hY hY']
  --> ⊢ ∫ (x : Space), w.toFun x * (starRingEnd ℂ) (v.toFun x) = ∫ (x : Space), separated a' Y' x * (starRingEnd ℂ) (separated a Y x)
  exact integral_congr_ae ((h.and h').mono fun x hx => by simp only [hx])

theorem mul (h : HasForm v a Y) (hg : MemLp (separated a' Y') ⊤) :
    HasForm (mulOp (separated a' Y') v) (fun r => a' r * a r) fun ω => Y' ω * Y ω := by
  filter_upwards [h, toFun_mulOp hg v] with x h₁ h₂
  --> x : Space;  h₁ : v.toFun x = separated a Y x
  --> h₂ : ((mulOp (separated a' Y')) v).toFun x = separated a' Y' x * v.toFun x
  --> ⊢ ((mulOp (separated a' Y')) v).toFun x = separated (fun r => a' r * a r) (fun ω => Y' ω * Y ω) x
  rw [h₂, h₁, separated, separated, separated, Complex.ofReal_mul, mul_mul_mul_comm]

theorem sum {v : ℕ → Orbital} {a : ℕ → ℝ → ℝ} (s : Finset ℕ) (c : ℕ → ℝ)
    (h : ∀ i, HasForm (v i) (a i) Y) :
    HasForm (∑ i ∈ s, (c i : ℂ) • v i) (fun r => ∑ i ∈ s, c i * a i r) Y :=
  (toFun_finsetSum s (fun i _ => h i) _).mono
    fun x hx => hx.trans (by push_cast [separated, sum_mul, mul_assoc]; /-> ⊢ ∑ i ∈ s, ↑(c i) * (↑(a i ‖x‖) * Y (‖x‖⁻¹ • x)) = ∑ x_1 ∈ s, ↑(c x_1) * (↑(a x_1 ‖x‖) * Y (‖x‖⁻¹ • x)) -/ rfl)

theorem sub (h : HasForm v a Y) (h' : HasForm w a' Y) :
    HasForm (v - w) (fun r => a r - a' r) Y := by
  filter_upwards [h, h', Orbital.toFun_add (v - w) w] with x h₁ h₂ h₃
  --> x : Space;  h₁ : v.toFun x = separated a Y x;  h₂ : w.toFun x = separated a' Y x
  --> h₃ : (v - w + w).toFun x = ((v - w).toFun + w.toFun) x
  --> ⊢ (v - w).toFun x = separated (fun r => a r - a' r) Y x
  rw [sub_add_cancel, Pi.add_apply, h₁, h₂] at h₃
  --> h₃ : separated a Y x = (v - w).toFun x + separated a' Y x
  rw [← sub_eq_of_eq_add h₃, separated, separated, separated, Complex.ofReal_sub, sub_mul]

end HasForm

/-! ### The basis -/

@[fun_prop]
theorem continuous_seaRadial (kF : Fermi) (n : ℕ) : Continuous (seaRadial kF n) := by
  simp only [funext (seaRadial_eq_pow kF n)]; /-> ⊢ Continuous fun x => kF.root * (√(2 * (2 * ↑n + 3) / π) * ((↑kF * x) ^ n * besselRed (n + 1) (↑kF * x))) -/ fun_prop

theorem hasForm_zernike (kF : Fermi) (hm : m.natAbs ≤ l) (p : ℕ) :
    HasForm (kF.dilate (zernike p l m)) (seaRadial kF (l + 2 * p)) (solidY l m) := by
  filter_upwards [kF.toFun_dilate (toFun_zernike hm p), volume.ae_ne 0] with x h hx
  --> x : Space;  h : (kF.dilate (zernike p l m)).toFun x = kF.stretch (zernikeFun p l m) x;  hx : x ≠ 0
  --> ⊢ (kF.dilate (zernike p l m)).toFun x = separated (seaRadial kF (l + 2 * p)) (solidY l m) x
  have : (‖x‖ : ℂ) ≠ 0 := by simpa using hx
  push_cast [h, separated, solidY_smul hm, zernikeFun, seaRadial_eq_pow, pow_add, inv_pow,
    Fermi.stretch, norm_smul_of_nonneg kF.nonneg, mul_pow]
  --> ⊢ ↑kF.root * (↑√(2 * (2 * (↑l + 2 * ↑p) + 3) / π) * (↑↑kF ^ (2 * p) * ↑‖x‖ ^ (2 * p) * ↑(besselRed (l + 2 * p + 1) (↑kF * ‖x‖)) * (↑↑kF ^ l * solidY l m x))) = ↑kF.root * (↑√(2 * (2 * (↑l + 2 * ↑p) + 3) / π) * (↑↑kF ^ l * ↑‖x‖ ^ l * (↑↑kF ^ (2 * p) * ↑‖x‖ ^ (2 * p)) * ↑(besselRed (l + 2 * p + 1) (↑kF * ‖x‖)))) * ((↑‖x‖ ^ l)⁻¹ * solidY l m x)
  field

/-- Any radial factor times any harmonic. It lies in the sea if `n` is among the `degrees` of
`l`. -/
noncomputable def sphereWave (kF : Fermi) (l : ℕ) (m : ℤ) (n : ℕ) : Orbital :=
  Classical.epsilon (HasForm · (seaRadial kF n) (solidY l m))

variable [NeZero (kF : ℝ)]

/-- The two factors of a spherical wave. -/
theorem hasForm_sphereWave (hm : m.natAbs ≤ l) (n : ℕ) :
    HasForm (sphereWave kF l m n) (seaRadial kF n) (solidY l m) := by
  -- There is such an orbital, since the function has the same norm as Zernike's with `l = n`.
  have h₀ : (0 : ℤ).natAbs ≤ n := n.zero_le
  have h₁ := (hasForm_zernike kF h₀ 0).inner_eq (hasForm_zernike kF h₀ 0)
  --> h₁ : ⟪kF.dilate (zernike 0 n 0), kF.dilate (zernike 0 n 0)⟫_ℂ = ↑(∫ (r : ℝ) in Set.Ioi 0, r ^ 2 * (seaRadial kF (n + 2 * 0) r * seaRadial kF (n + 2 * 0) r)) * ∫ (ω : Space), (starRingEnd ℂ) (solidY n 0 ω) * solidY n 0 ω ∂sphereMeasure
  have h₂ := integral_separated_mul (continuous_seaRadial kF n) (continuous_seaRadial kF n)
    (@continuous_solidY l m) (@continuous_solidY l m)
  --> h₂ : ∫ (x : Space), separated (seaRadial kF n) (solidY l m) x * (starRingEnd ℂ) (separated (seaRadial kF n) (solidY l m) x) = ↑(∫ (r : ℝ) in Set.Ioi 0, r ^ 2 * (seaRadial kF n r * seaRadial kF n r)) * ∫ (ω : Space), (starRingEnd ℂ) (solidY l m ω) * solidY l m ω ∂sphereMeasure
  simp only [Fermi.inner_dilate kF.pos, inner_zernike h₀ h₀, integral_conj_solidY_mul h₀ h₀,
    integral_conj_solidY_mul hm hm, and_self, ite_true, mul_zero, add_zero] at h₁ h₂
  --> h₁ : 1 = ↑(∫ (r : ℝ) in Set.Ioi 0, r ^ 2 * (seaRadial kF n r * seaRadial kF n r)) * 1
  --> h₂ : ∫ (x : Space), separated (seaRadial kF n) (solidY l m) x * (starRingEnd ℂ) (separated (seaRadial kF n) (solidY l m) x) = ↑(∫ (r : ℝ) in Set.Ioi 0, r ^ 2 * (seaRadial kF n r * seaRadial kF n r)) * 1
  refine Classical.epsilon_spec (p := (HasForm · _ _))
    (Orbital.exists_toFun_eq ((memLp_two_iff_integrable_sq_norm
      (Measurable.aestronglyMeasurable (by unfold separated; fun_prop))).2 ?_))
  --> ⊢ Integrable (fun x => ‖separated (seaRadial kF n) (solidY l m) x‖ ^ 2) volume
  simpa only [norm_mul, Complex.norm_conj, sq] using
    (Integrable.of_integral_ne_zero ((h₂.trans h₁.symm).trans_ne one_ne_zero)).norm

/-- The degrees below `N` of the holes with angular momentum `l`. -/
def degrees (N l : ℕ) : Finset ℕ := {n ∈ range N | l ≤ n ∧ (l + n) % 2 = 0}

/-- The degrees below `N` of the holes with the angular momenta `l ± 1`. -/
def hopDegrees (N l : ℕ) : Finset ℕ := {n ∈ range N | l ≤ n + 1 ∧ (l + n) % 2 = 1}

/-- The quantum numbers `l`, `n` and `m` of all holes of degree less than `N`. -/
noncomputable def labels (N : ℕ) : Finset (Σ _ : ℕ, ℕ × ℤ) :=
  (range N).sigma fun l => degrees N l ×ˢ Icc (-l : ℤ) l

/-- The hole with the quantum numbers `l`, `n` and `m`. -/
noncomputable abbrev labelled (kF : Fermi) (i : Σ _ : ℕ, ℕ × ℤ) : Orbital :=
  sphereWave kF i.1 i.2.2 i.2.1

theorem mem_labels {i} : i ∈ labels N ↔ i.2.1 ∈ degrees N i.1 ∧ i.2.2.natAbs ≤ i.1 := by
  simp only [labels, degrees, mem_sigma, mem_product, mem_filter, mem_range, mem_Icc]
  --> ⊢ i.fst < N ∧ (i.snd.1 < N ∧ i.fst ≤ i.snd.1 ∧ (i.fst + i.snd.1) % 2 = 0) ∧ -↑i.fst ≤ i.snd.2 ∧ i.snd.2 ≤ ↑i.fst ↔ (i.snd.1 < N ∧ i.fst ≤ i.snd.1 ∧ (i.fst + i.snd.1) % 2 = 0) ∧ i.snd.2.natAbs ≤ i.fst
  omega

variable (kF) in
/-- The labelled holes are Zernike's, dilated. -/
theorem labelled_eq_zernike {i} (h : i ∈ labels N) :
    ∃ p, i.2.1 = i.1 + 2 * p ∧ labelled kF i = kF.dilate (zernike p i.1 i.2.2) := by
  obtain ⟨hn, hm⟩ := mem_labels.1 h
  --> hn : i.snd.1 ∈ degrees N i.fst;  hm : i.snd.2.natAbs ≤ i.fst
  have e : i.2.1 = i.1 + 2 * ((i.2.1 - i.1) / 2) := by have := (mem_filter.1 hn).2; /-> this : i.fst ≤ i.snd.1 ∧ (i.fst + i.snd.1) % 2 = 0 -/ omega
  refine ⟨_, e, Orbital.ext (Filter.EventuallyEq.trans ?_ (.symm (hasForm_zernike kF hm _)))⟩
  --> ⊢ (labelled kF i).toFun =ᵐ[volume] separated (seaRadial kF (i.fst + 2 * ((i.snd.1 - i.fst) / 2))) (solidY i.fst i.snd.2)
  exact e ▸ hasForm_sphereWave hm _

variable (kF) in
/-- The labelled holes are orthonormal. -/
theorem inner_labelled (N : ℕ) :
    ∀ i ∈ labels N, ∀ j ∈ labels N,
      ⟪labelled kF i, labelled kF j⟫_ℂ = if i = j then 1 else 0 := fun i hi j hj => by
  --> ⊢ ⟪labelled kF i, labelled kF j⟫_ℂ = if i = j then 1 else 0
  obtain ⟨p, hp, e⟩ := labelled_eq_zernike kF hi
  --> p : ℕ;  hp : i.snd.1 = i.fst + 2 * p;  e : labelled kF i = kF.dilate (zernike p i.fst i.snd.2)
  obtain ⟨q, hq, e'⟩ := labelled_eq_zernike kF hj
  --> q : ℕ;  hq : j.snd.1 = j.fst + 2 * q;  e' : labelled kF j = kF.dilate (zernike q j.fst j.snd.2)
  rw [e, e', Fermi.inner_dilate kF.pos, inner_zernike (mem_labels.1 hi).2 (mem_labels.1 hj).2]
  --> ⊢ (if (i.fst = j.fst ∧ i.snd.2 = j.snd.2) ∧ p = q then 1 else 0) = if i = j then 1 else 0
  exact if_congr (by rw [Sigma.ext_iff, heq_eq_eq, Prod.ext_iff]; omega) rfl rfl

theorem fermiProj_labelled {i} (h : i ∈ labels N) :
    fermiProj kF (labelled kF i) = labelled kF i := by
  rw [(labelled_eq_zernike kF h).choose_spec.2, kF.fermiProj_dilate, fermiProj_zernike]

/-- The sum over the `labels` of something that doesn't depend on `m`. -/
def labelSum (N : ℕ) (g : ℕ → ℕ → ℝ) : ℝ := ∑ l ∈ range N, (2 * l + 1) * ∑ n ∈ degrees N l, g l n

/-- Each angular momentum `l` counts `2 l + 1` times. -/
theorem sum_labels {G : (Σ _ : ℕ, ℕ × ℤ) → ℝ} {g : ℕ → ℕ → ℝ}
    (h : ∀ i ∈ labels N, G i = g i.1 i.2.1) :
    ∑ i ∈ labels N, G i = labelSum N g := by
  have card (l : ℕ) : #(Icc (-l : ℤ) l) = 2 * l + 1 := by rw [Int.card_Icc]; omega
  rw [sum_congr rfl h]
  --> ⊢ ∑ x ∈ labels N, g x.fst x.snd.1 = labelSum N g
  push_cast [labels, labelSum, sum_sigma, sum_product, sum_const, card, nsmul_eq_mul, mul_sum]
  --> ⊢ ∑ x ∈ range N, ∑ x_1 ∈ degrees N x, (2 * ↑x + 1) * g x x_1 = ∑ x ∈ range N, ∑ i ∈ degrees N x, (2 * ↑x + 1) * g x i
  rfl

/-- The projection onto the holes of degree less than `N`. -/
noncomputable def lowHoles (kF : Fermi) (N : ℕ) : Orbital →L[ℂ] Orbital :=
  ∑ i ∈ labels N, ketBra (labelled kF i) (labelled kF i)

variable (kF) in
/-- The Hilbert-Schmidt norm on the low holes is a finite sum. -/
theorem lowHoles_spec (N : ℕ) :
    IsStarProjection (lowHoles kF N) ∧
    ∀ A, hsNorm (A * lowHoles kF N) ^ 2 = ∑ i ∈ labels N, ‖A (labelled kF i)‖ ^ 2 := by
  obtain ⟨E, hE, h, hn⟩ := exists_projection (inner_labelled kF N)
  --> E : Orbital →L[ℂ] Orbital;  hE : IsStarProjection E
  --> h : ∀ (A : Orbital →L[ℂ] Orbital), E * A * E = ofMatrix (labels N) (labelled kF) fun i j => ⟪labelled kF i, A (labelled kF j)⟫_ℂ
  --> hn : ∀ (A : Orbital →L[ℂ] Orbital), hsNorm (A * E) ^ 2 = ∑ i ∈ labels N, ‖A (labelled kF i)‖ ^ 2
  suffices E = lowHoles kF N from this ▸ ⟨hE, hn⟩
  refine (hE.1.eq.symm.trans (h 1)).trans (sum_congr rfl fun i hi => ?_)
  --> i : (_ : ℕ) × ℕ × ℤ;  hi : i ∈ labels N
  --> ⊢ ∑ j ∈ labels N, (fun i j => ⟪labelled kF i, 1 (labelled kF j)⟫_ℂ) i j • ketBra (labelled kF i) (labelled kF j) = ketBra (labelled kF i) (labelled kF i)
  simp +contextual only [one_apply_eq_self, inner_labelled kF N i hi, ite_smul, one_smul, zero_smul,
    sum_ite_eq, ite_eq_left hi]

theorem fermiProj_lowHoles (N : ℕ) : fermiProj kF * lowHoles kF N = lowHoles kF N :=
  (mul_sum ..).trans (sum_congr rfl fun i hi => by rw [mul_ketBra, fermiProj_labelled hi])

omit [NeZero (kF : ℝ)] in
theorem lowHoles_apply (v : Orbital) :
    lowHoles kF N v = ∑ i ∈ labels N, ⟪labelled kF i, v⟫_ℂ • labelled kF i := by
  simp only [lowHoles, _root_.sum_apply, ketBra_apply]

/-- The projection of a partial wave. -/
theorem lowHoles_of_inner {c : ℕ → ℝ} (hm : m.natAbs ≤ l)
    (h : ∀ {l' m'} n,
      m'.natAbs ≤ l' → ⟪sphereWave kF l' m' n, v⟫_ℂ = c n * if l' = l ∧ m' = m then 1 else 0) :
    lowHoles kF N v = ∑ n ∈ degrees N l, (c n : ℂ) • sphereWave kF l m n ∧
    ‖lowHoles kF N v‖ ^ 2 = ∑ n ∈ degrees N l, c n * c n := by
  refine (and_iff_left_of_imp fun e => ?_).2 ?_
  --> e : (lowHoles kF N) v = ∑ n ∈ degrees N l, ↑(c n) • sphereWave kF l m n
  --> ⊢ ‖(lowHoles kF N) v‖ ^ 2 = ∑ n ∈ degrees N l, c n * c n
  · rw [norm_proj_apply_sq (lowHoles_spec kF N).1, e, inner_sum, Complex.re_sum]
    --> ⊢ ∑ i ∈ degrees N l, (⟪v, ↑(c i) • sphereWave kF l m i⟫_ℂ).re = ∑ n ∈ degrees N l, c n * c n
    exact sum_congr rfl fun n _ => by rw [inner_smul_right, ← inner_conj_symm, h n hm]; /-> n : ℕ;  x✝ : n ∈ degrees N l  ⊢ (↑(c n) * (starRingEnd ℂ) (↑(c n) * if l = l ∧ m = m then 1 else 0)).re = c n * c n -/ simp
  --> ⊢ (lowHoles kF N) v = ∑ n ∈ degrees N l, ↑(c n) • sphereWave kF l m n
  rw [lowHoles_apply]
  --> ⊢ ∑ i ∈ labels N, ⟪labelled kF i, v⟫_ℂ • labelled kF i = ∑ n ∈ degrees N l, ↑(c n) • sphereWave kF l m n
  refine (sum_of_injOn (fun n => ⟨l, n, m⟩) (fun _ _ _ _ e => by cases e; /-> x✝¹ x✝ : x✝² ∈ ↑(degrees N l)  ⊢ x✝² = x✝² -/ rfl)
    (fun n hn => mem_labels.2 ⟨hn, hm⟩) (fun i hi hne => ?_) fun n _ => ?_).symm
  --> i : (_ : ℕ) × ℕ × ℤ;  hi : i ∈ labels N;  hne : i ∉ (fun n => ⟨l, (n, m)⟩) '' ↑(degrees N l)
  --> ⊢ ⟪labelled kF i, v⟫_ℂ • labelled kF i = 0
  · rw [h _ (mem_labels.1 hi).2, ite_eq_right, mul_zero, zero_smul]
    --> ⊢ ¬(i.fst = l ∧ i.snd.2 = m)
    rintro ⟨rfl, rfl⟩
    --> hm : i.snd.2.natAbs ≤ i.fst
    --> h : ∀ {l' : ℕ} {m' : ℤ} (n : ℕ), m'.natAbs ≤ l' → ⟪sphereWave kF l' m' n, v⟫_ℂ = ↑(c n) * if l' = i.fst ∧ m' = i.snd.2 then 1 else 0
    --> hne : i ∉ (fun n => ⟨i.fst, (n, i.snd.2)⟩) '' ↑(degrees N i.fst)  ⊢ False
    exact hne ⟨_, (mem_labels.1 hi).1, rfl⟩
  --> n : ℕ;  x✝ : n ∈ degrees N l
  --> ⊢ ↑(c n) • sphereWave kF l m n = ⟪labelled kF ⟨l, (n, m)⟩, v⟫_ℂ • labelled kF ⟨l, (n, m)⟩
  · rw [h n hm, ite_eq_left ⟨rfl, rfl⟩, mul_one]

/-! ### Two factors of the unit vector -/

/-- The share of `l'` in the unit vector times a harmonic of degree `l`. -/
noncomputable def hopShare (l l' : ℕ) : ℝ :=
  ((if l' = l + 1 then (l : ℝ) + 1 else 0) + if l' = l - 1 then (l : ℝ) else 0) / (2 * l + 1)

/-- The total share of those `l' = l ± 1` that have the degree `n`. -/
noncomputable def hopWeight (l n : ℕ) : ℝ := if n < l then l / (2 * l + 1) else 1

/-- The cosine couples a Legendre polynomial only to its two neighbours. -/
theorem integral_legendre_hop (l l' : ℕ) :
    ∫ t in -1..1, legendre l t * (legendre l' t * t) = 2 / (2 * l' + 1) * hopShare l l' := by
  have e (t : ℝ) : legendre l t * (legendre l' t * t) =
      ((l + 1) * (legendre (l + 1) t * legendre l' t) + l * (legendre (l - 1) t * legendre l' t)) /
        (2 * l + 1) := by
    cases l <;> push_cast [legendre, gegenbauer, Nat.add_sub_cancel] <;> field
  simp only [e, intervalIntegral.integral_div]
  --> ⊢ (∫ (x : ℝ) in -1..1, (↑l + 1) * (legendre (l + 1) x * legendre l' x) + ↑l * (legendre (l - 1) x * legendre l' x)) / (2 * ↑l + 1) = 2 / (2 * ↑l' + 1) * hopShare l l'
  rw [intervalIntegral.integral_add (Continuous.intervalIntegrable (by fun_prop) ..)
    (Continuous.intervalIntegrable (by fun_prop) ..)]
  --> ⊢ ((∫ (x : ℝ) in -1..1, …) + ∫ (x : ℝ) in -1..1, …) / (2 * ↑l + 1) = 2 / (2 * ↑l' + 1) * hopShare l l'
  simp only [intervalIntegral.integral_const_mul, integral_legendre_mul, hopShare,
    eq_comm (a := l')]
  --> ⊢ (((↑l + 1) * if l + 1 = l' then 2 / (2 * ↑l' + 1) else 0) + ↑l * if l - 1 = l' then 2 / (2 * ↑l' + 1) else 0) / (2 * ↑l + 1) = 2 / (2 * ↑l' + 1) * (((if l + 1 = l' then ↑l + 1 else 0) + if l - 1 = l' then ↑l else 0) / (2 * ↑l + 1))
  split_ifs <;> ring

/-- The dipole selection rule, with its branching ratios. -/
theorem sum_harmonics_hop (hm : m.natAbs ≤ l) (l' : ℕ) {x : Space} (hx : ‖x‖ = 1) :
    ∑ m' ∈ Icc (-l' : ℤ) l', ∑ k,
        (∫ ω, conj (solidY l' m' ω) * (ω k * solidY l m ω) ∂sphereMeasure) *
          (x k * solidY l' m' x) =
      hopShare l l' * solidY l m x := by
  -- The addition theorem does the sum, and leaves a kernel that depends only on the angle. By
  -- the theorem of Funk and Hecke, a harmonic is an eigenfunction of that kernel.
  have key := integral_mul_solidY (f := fun t => (legendre l' t * t : ℝ)) (by fun_prop) hx hm
  --> key : ∫ (ω : Space), ↑(legendre l' ⟪x, ω⟫_ℝ * ⟪x, ω⟫_ℝ) * solidY l m ω ∂sphereMeasure = (2 * ↑π * ∫ (t : ℝ) in -1..1, ↑(legendre l t) * ↑(legendre l' t * t)) * solidY l m x
  simp only [← Complex.ofReal_mul, intervalIntegral.integral_ofReal, integral_legendre_hop] at key
  --> key : … = 2 * ↑π * ↑(2 / (2 * ↑l' + 1) * hopShare l l') * solidY l m x
  simp only [← integral_mul_const, ← sum_product']
  --> ⊢ ∑ x_1 ∈ Icc (-↑l') ↑l' ×ˢ univ, ∫ (a : Space), (starRingEnd ℂ) (solidY l' x_1.1 a) * (↑(a.ofLp x_1.2) * solidY l m a) * (↑(x.ofLp x_1.2) * solidY l' x_1.1 x) ∂sphereMeasure = ↑(hopShare l l') * solidY l m x
  rw [← integral_finsetSum _ fun _ _ => integrable_sphere (by fun_prop)]
  --> ⊢ ∫ (a : Space), ∑ i ∈ Icc (-↑l') ↑l' ×ˢ univ, (starRingEnd ℂ) (solidY l' i.1 a) * (↑(a.ofLp i.2) * solidY l m a) * (↑(x.ofLp i.2) * solidY l' i.1 x) ∂sphereMeasure = ↑(hopShare l l') * solidY l m x
  refine .trans ?_ (congr((2 * l' + 1) / (4 * π) * $key).trans ?_)
  --> ⊢ … = (2 * ↑l' + 1) / (4 * ↑π) * ∫ (ω : Space), ↑(legendre l' ⟪x, ω⟫_ℝ * ⟪x, ω⟫_ℝ) * solidY l m ω ∂sphereMeasure
  · rw [← integral_const_mul]
    --> ⊢ … = ∫ (a : Space), (2 * ↑l' + 1) / (4 * ↑π) * (↑(legendre l' ⟪x, a⟫_ℝ * ⟪x, a⟫_ℝ) * solidY l m a) ∂sphereMeasure
    refine integral_congr_ae (ae_sphere.mono fun ω hω => ?_)
    --> ω : Space;  hω : ‖ω‖ = 1  ⊢ (fun a => …) ω = (fun a => …) ω
    have h := congr($(sum_conj_solidY_mul l' hω hx) * (⟪x, ω⟫_ℝ * solidY l m ω))
    --> h : (∑ m ∈ Icc (-↑l') ↑l', (starRingEnd ℂ) (solidY l' m ω) * solidY l' m x) * (↑⟪x, ω⟫_ℝ * solidY l m ω) = ↑((2 * ↑l' + 1) / (4 * π) * legendre l' ⟪ω, x⟫_ℝ) * (↑⟪x, ω⟫_ℝ * solidY l m ω)
    refine .trans ?_ (h.trans (by push_cast [real_inner_comm x]; /-> ⊢ (2 * ↑l' + 1) / (4 * ↑π) * ↑(legendre l' ⟪x, ω⟫_ℝ) * (↑⟪x, ω⟫_ℝ * solidY l m ω) = (2 * ↑l' + 1) / (4 * ↑π) * (↑(legendre l' ⟪x, ω⟫_ℝ) * ↑⟪x, ω⟫_ℝ * solidY l m ω) -/ ring))
    --> ⊢ … = (∑ m ∈ Icc (-↑l') ↑l', (starRingEnd ℂ) (solidY l' m ω) * solidY l' m x) * (↑⟪x, ω⟫_ℝ * solidY l m ω)
    simp only [sum_product, sum_mul]
    --> ⊢ ∑ x_1 ∈ Icc (-↑l') ↑l', ∑ x_2, (starRingEnd ℂ) (solidY l' x_1 ω) * (↑(ω.ofLp x_2) * solidY l m ω) * (↑(x.ofLp x_2) * solidY l' x_1 x) = ∑ i ∈ Icc (-↑l') ↑l', (starRingEnd ℂ) (solidY l' i ω) * solidY l' i x * (↑⟪x, ω⟫_ℝ * solidY l m ω)
    exact sum_congr rfl fun _ _ => by push_cast [Fin.sum_univ_three, inner_space]; /-> x✝ : x✝¹ ∈ Icc (-↑l') ↑l'  ⊢ (long) -/ ring
  --> ⊢ (2 * ↑l' + 1) / (4 * ↑π) * (2 * ↑π * ↑(2 / (2 * ↑l' + 1) * hopShare l l') * solidY l m x) = ↑(hopShare l l') * solidY l m x
  · have : (2 * l' + 1 : ℂ) ≠ 0 := by norm_cast
    push_cast
    --> ⊢ (2 * ↑l' + 1) / (4 * ↑π) * (2 * ↑π * (2 / (2 * ↑l' + 1) * ↑(hopShare l l')) * solidY l m x) = ↑(hopShare l l') * solidY l m x
    field

/-- The sum over the two branches, sorted by the degree. -/
theorem sum_hopShare (N l : ℕ) (g : ℕ → ℝ) :
    ∑ l' ∈ range N, ∑ n ∈ degrees N l', hopShare l l' * g n =
      ∑ n ∈ hopDegrees N l, hopWeight l n * g n := by
  simp only [degrees, hopDegrees, sum_filter]
  --> ⊢ (∑ l' ∈ range N, ∑ a ∈ range N, if l' ≤ a ∧ (l' + a) % 2 = 0 then hopShare l l' * g a else 0) = ∑ a ∈ range N, if l ≤ a + 1 ∧ (l + a) % 2 = 1 then hopWeight l a * g a else 0
  refine sum_comm.trans (sum_congr rfl fun n hn => ?_)
  --> n : ℕ;  hn : n ∈ range N
  --> ⊢ (∑ x ∈ range N, if x ≤ n ∧ (x + n) % 2 = 0 then hopShare l x * g n else 0) = if l ≤ n + 1 ∧ (l + n) % 2 = 1 then hopWeight l n * g n else 0
  rw [← sum_filter, ← sum_mul, ← ite_zero_mul]
  --> ⊢ (∑ i ∈ range N with i ≤ n ∧ (i + n) % 2 = 0, hopShare l i) * g n = (if l ≤ n + 1 ∧ (l + n) % 2 = 1 then hopWeight l n else 0) * g n
  simp only [hopShare, hopWeight, ← sum_div, sum_add_distrib, sum_ite_eq', mem_filter,
    mem_range] at hn ⊢
  --> hn : n < N
  --> ⊢ ((if l + 1 < N ∧ l + 1 ≤ n ∧ (l + 1 + n) % 2 = 0 then ↑l + 1 else 0) + if l - 1 < N ∧ l - 1 ≤ n ∧ (l - 1 + n) % 2 = 0 then ↑l else 0) / (2 * ↑l + 1) * g n = (if l ≤ n + 1 ∧ (l + n) % 2 = 1 then if n < l then ↑l / (2 * ↑l + 1) else 1 else 0) * g n
  congr 1
  --> ⊢ … = if l ≤ n + 1 ∧ (l + n) % 2 = 1 then … else 0
  obtain _ | l := l <;> split_ifs <;> first | omega | field_simp; push_cast; ring

end Jellium.TwoSided.Kinetic

end Jellium.Upper.TwoSided.Kinetic.Spherical

section Jellium.Upper.TwoSided.Kinetic.RadialField

/-!
# A radial vector field in the sea

For the field `b = f(r) x / r`, the operator `bounce` conserves angular momentum. On the low holes,
all that we need of it is a polynomial in the `radialMatrix` of each of `f`, `f²`, `f³` and `f⁴`.

The *low holes* are those of degree below `N`, and `IsRadialField.truncates` says what they miss.
The other results are `IsRadialField.hsLe_stayed`, `IsRadialField.hsLe_escaped` and
`IsRadialField.hsInner_escaped`.
-/

open MeasureTheory Finset Real Jellium.Kick Jellium.Math
open scoped Shortcuts ComplexConjugate InnerProductSpace

namespace Jellium.TwoSided.Kinetic

section Definitions

variable (kF : Fermi) (f : ℝ → ℝ) (N : ℕ)

/-- Multiplication by a component of the field. -/
noncomputable def fieldOp (k : Fin 3) : Orbital →L[ℂ] Orbital := mulOp (separated f (· k))

/-- Multiplication by a power of `f`. -/
noncomputable def powerOp (j : ℕ) : Orbital →L[ℂ] Orbital := mulOp (separated (f · ^ j) fun _ => 1)

/-- The radial matrix of `f ^ j`. -/
noncomputable def radialMatrix (j n n' : ℕ) : ℝ :=
  ∫ r in .Ioi 0, r ^ 2 * (f r ^ j * (seaRadial kF n r * seaRadial kF n' r))

/-- The trace of `f ^ (2 j)` in the sea. -/
noncomputable def seaMass (j : ℕ) : ℝ :=
  (kF : ℝ) ^ 3 * (2 / (3 * π)) * ∫ r in .Ioi 0, r ^ 2 * (f r ^ j * f r ^ j)

/-- The part of `seaMass` that the low holes miss. -/
noncomputable def missedMass (j : ℕ) : ℝ :=
  seaMass kF f j - labelSum N fun _ n => radialMatrix kF f (j + j) n n

/-- The amplitude for the hole `(l, n)` to pass through the degree `k`. -/
noncomputable def hop (α : ℝ) (l n k : ℕ) : ℝ := α * (hopWeight l k * radialMatrix kF f 1 k n)

/-- The matrix of `f ^ j` times `bounce`, from the degree `n` to `n'`. -/
noncomputable def bounceEntry (j : ℕ) (α : ℝ) (l n n' : ℕ) : ℝ :=
  ∑ k ∈ hopDegrees N l, hop kF f α l n k * radialMatrix kF f (j + 1) n' k -
    radialMatrix kF f (j + 2) n' n

/-- The squared norm of what `bounce` makes of the hole `(l, n)` within the low holes. -/
noncomputable def stayed (α : ℝ) (l n : ℕ) : ℝ :=
  ∑ k ∈ degrees N l, bounceEntry kF f N 0 α l n k * bounceEntry kF f N 0 α l n k

/-- The squared norm of what `bounce` makes of the hole `(l, n)` outside the low holes, for
`α = 2`. -/
noncomputable def escaped (l n : ℕ) : ℝ :=
  ∑ k ∈ hopDegrees N l, hop kF f 2 l n k * bounceEntry kF f N 1 2 l n k -
    bounceEntry kF f N 2 2 l n n - stayed kF f N 2 l n

/-- The radial factor of what escapes from the hole `(l, n)`. -/
noncomputable def escapedWave (l n : ℕ) (r : ℝ) : ℝ :=
  f r * (∑ k ∈ hopDegrees N l, hop kF f 2 l n k * seaRadial kF k r - f r * seaRadial kF n r) -
    ∑ k ∈ degrees N l, bounceEntry kF f N 0 2 l n k * seaRadial kF k r

/-- The diagonal of the block of `bounce` that leaves the low holes. -/
noncomputable def escapedDensity (r : ℝ) : ℝ :=
  1 / (4 * π) * labelSum N fun l n => escapedWave kF f N l n r * seaRadial kF n r

/-- The strength of a bounded and integrable field. -/
structure IsRadialField : Prop where
  continuous : Continuous f
  bounded : MemLp (fun x : Space => f ‖x‖) ⊤
  integrable : Integrable fun x : Space => f ‖x‖

end Definitions

variable {kF : Fermi} {f : ℝ → ℝ} {N l l' : ℕ} {m m' : ℤ}

theorem isHS_mul_lowHoles (A : Orbital →L[ℂ] Orbital) : IsHS (A * lowHoles kF N) :=
  (IsTraceClass.sum _ fun _ => isTraceClass_ketBra ..).isHS.mul_left A

theorem hsLe_mul_lowHoles [NeZero (kF : ℝ)] {A : Orbital →L[ℂ] Orbital} {g : ℕ → ℕ → ℝ}
    (h : ∀ i ∈ labels N, ‖A (labelled kF i)‖ ^ 2 = g i.1 i.2.1) :
    HSLe (A * lowHoles kF N) √(labelSum N g) :=
  (isHS_mul_lowHoles A).hsLe_sqrt (((lowHoles_spec kF N).2 A).trans (sum_labels h)).le

theorem norm_direction_apply_le (k : Fin 3) (x : Space) : ‖((‖x‖⁻¹ • x) k : ℂ)‖ ≤ 1 :=
  (Complex.norm_real _).trans_le <| (PiLp.norm_apply_le ..).trans <| by
    --> ⊢ ‖‖x‖⁻¹ • x‖ ≤ 1
    rw [norm_smul, norm_inv, norm_norm]; /-> ⊢ ‖x‖⁻¹ * ‖x‖ ≤ 1 -/ exact inv_mul_le_one

theorem memLp_direction_apply (k : Fin 3) : MemLp (fun x : Space => ((‖x‖⁻¹ • x) k : ℂ)) ⊤ :=
  memLp_top_of_bound (Measurable.aestronglyMeasurable (by fun_prop)) 1
    (.of_forall (norm_direction_apply_le k))

/-- The squared norm of a radial function. -/
theorem integral_radial_sq (h : Continuous f) :
    ∫ x : Space, ‖(f ‖x‖ : ℂ)‖ ^ 2 = 4 * π * ∫ r in .Ioi 0, r ^ 2 * (f r * f r) := by
  have e := integral_separated_mul h h (continuous_const (y := 1)) (continuous_const (y := 1))
  --> e : ∫ (x : Space), separated f (fun x => 1) x * (starRingEnd ℂ) (separated f (fun x => 1) x) = ↑(∫ (r : ℝ) in Set.Ioi 0, r ^ 2 * (f r * f r)) * ∫ (ω : Space), (starRingEnd ℂ) 1 * 1 ∂sphereMeasure
  rw [integral_sphere continuous_const] at e
  --> e : … = … * ∫ (t : ℝ) in -1..1, ∫ (φ : ℝ) in -π..π, (starRingEnd ℂ) 1 * 1
  simp only [separated, Complex.mul_conj', ← Complex.ofReal_pow, integral_complex_ofReal, map_one,
    mul_one, intervalIntegral.integral_const, Complex.real_smul, ← Complex.ofReal_mul,
    Complex.ofReal_inj] at e
  --> e : ∫ (x : Space), ‖↑(f ‖x‖)‖ ^ 2 = (∫ (r : ℝ) in Set.Ioi 0, r ^ 2 * (f r * f r)) * ((1 - -1) * (π - -π))
  linear_combination e

theorem powerOp_zero (v : Orbital) : powerOp f 0 v = v := by
  unfold powerOp separated
  --> ⊢ (mulOp fun x => ↑((fun x => f x ^ 0) ‖x‖) * (fun x => 1) (‖x‖⁻¹ • x)) v = v
  simp only [pow_zero, Complex.ofReal_one, mul_one, mulOp_const, one_smul, one_apply_eq_self]

namespace IsRadialField

variable (h : IsRadialField f)
include h

theorem memLp_field (k : Fin 3) : MemLp (separated f (· k)) ⊤ :=
  h.bounded.ofReal.fun_mul (memLp_direction_apply k)

theorem integrable_field (k : Fin 3) : Integrable (separated f (· k)) :=
  h.integrable.ofReal.mul_of_top_left (memLp_direction_apply k)

theorem memLp_pow (j : ℕ) : MemLp (separated (f · ^ j) fun _ => 1) ⊤ := by
  unfold separated
  --> ⊢ MemLp (fun x => ↑((fun x => f x ^ j) ‖x‖) * (fun x => 1) (‖x‖⁻¹ • x)) ⊤ volume
  induction j with
  --> ⊢ MemLp (fun x => ↑((fun x => f x ^ 0) ‖x‖) * (fun x => 1) (‖x‖⁻¹ • x)) ⊤ volume
  | zero => exact memLp_top_const (((1 : ℝ) : ℂ) * 1)
  --> ih : MemLp (fun x => ↑((fun x => f x ^ j) ‖x‖) * (fun x => 1) (‖x‖⁻¹ • x)) ⊤ volume
  --> ⊢ MemLp (fun x => ↑((fun x => f x ^ (j + 1)) ‖x‖) * (fun x => 1) (‖x‖⁻¹ • x)) ⊤ volume
  | succ j ih => push_cast [pow_succ, mul_one] at ih ⊢; /-> ih : MemLp (fun x => ↑(f ‖x‖) ^ j) ⊤ volume  ⊢ MemLp (fun x => ↑(f ‖x‖) ^ j * ↑(f ‖x‖)) ⊤ volume -/ exact ih.fun_mul h.bounded.ofReal

theorem star_fieldOp (k : Fin 3) : star (fieldOp f k) = fieldOp f k :=
  (star_mulOp (h.memLp_field k)).trans
    (congrArg _ (funext fun _ => by simp only [separated, map_mul, Complex.conj_ofReal]))

/-- The squares of the components add up to `f²`. -/
theorem sum_fieldOp_sq : ∑ k, fieldOp f k * fieldOp f k = powerOp f 2 := by
  refine ContinuousLinearMap.ext fun v => Orbital.ext ?_
  --> v : Orbital  ⊢ ((∑ k, fieldOp f k * fieldOp f k) v).toFun =ᵐ[volume] ((powerOp f 2) v).toFun
  filter_upwards [toFun_finsetSum univ
      (fun k _ => toFun_mulOp ((h.memLp_field k).fun_mul (h.memLp_field k)) v) 1,
    toFun_mulOp (h.memLp_pow 2) v, ae_norm_direction] with x h₁ h₂ hx
  --> x : Space
  --> h₁ : (∑ i, 1 i • (mulOp fun i_1 => separated f (fun x => ↑(x.ofLp i)) i_1 * separated f (fun x => ↑(x.ofLp i)) i_1) v).toFun x = ∑ i, 1 i * (separated f (fun x => ↑(x.ofLp i)) x * separated f (fun x => ↑(x.ofLp i)) x * v.toFun x)
  --> h₂ : ((mulOp (separated (fun x => f x ^ 2) fun x => 1)) v).toFun x = separated (fun x => f x ^ 2) (fun x => 1) x * v.toFun x
  --> hx : ‖‖x‖⁻¹ • x‖ = 1  ⊢ ((∑ k, fieldOp f k * fieldOp f k) v).toFun x = ((powerOp f 2) v).toFun x
  simp only [Pi.one_apply, one_smul, mulOp_mul (h.memLp_field _) (h.memLp_field _)] at h₁
  --> h₁ : (∑ x, (mulOp (separated f fun x_1 => ↑(x_1.ofLp x)) * mulOp (separated f fun x_1 => ↑(x_1.ofLp x))) v).toFun x = ∑ x_1, 1 * (separated f (fun x => ↑(x.ofLp x_1)) x * separated f (fun x => ↑(x.ofLp x_1)) x * v.toFun x)
  rw [_root_.sum_apply]
  --> ⊢ (∑ i, (fieldOp f i * fieldOp f i) v).toFun x = ((powerOp f 2) v).toFun x
  refine h₁.trans (.trans ?_ h₂.symm)
  --> ⊢ ∑ x_1, 1 * (separated f (fun x => ↑(x.ofLp x_1)) x * separated f (fun x => ↑(x.ofLp x_1)) x * v.toFun x) = separated (fun x => f x ^ 2) (fun x => 1) x * v.toFun x
  have e := congrArg Complex.ofReal (EuclideanSpace.real_norm_sq_eq (‖x‖⁻¹ • x))
  --> e : ↑(‖‖x‖⁻¹ • x‖ ^ 2) = ↑(∑ i, (‖x‖⁻¹ • x).ofLp i ^ 2)
  push_cast [hx, Fin.sum_univ_three, separated] at e ⊢
  --> e : 1 ^ 2 = ↑((‖x‖⁻¹ • x).ofLp 0) ^ 2 + ↑((‖x‖⁻¹ • x).ofLp 1) ^ 2 + ↑((‖x‖⁻¹ • x).ofLp 2) ^ 2
  --> ⊢ 1 * (↑(f ‖x‖) * ↑((‖x‖⁻¹ • x).ofLp 0) * (↑(f ‖x‖) * ↑((‖x‖⁻¹ • x).ofLp 0)) * v.toFun x) + 1 * (↑(f ‖x‖) * ↑((‖x‖⁻¹ • x).ofLp 1) * (↑(f ‖x‖) * ↑((‖x‖⁻¹ • x).ofLp 1)) * v.toFun x) + 1 * (↑(f ‖x‖) * ↑((‖x‖⁻¹ • x).ofLp 2) * (↑(f ‖x‖) * ↑((‖x‖⁻¹ • x).ofLp 2)) * v.toFun x) = ↑(f ‖x‖) ^ 2 * 1 * v.toFun x
  linear_combination -f ‖x‖ ^ 2 * v.toFun x * e

variable (kF) [NeZero (kF : ℝ)]

theorem hasForm_power (hm : m.natAbs ≤ l) (j n : ℕ) :
    HasForm (powerOp f j (sphereWave kF l m n))
      (fun r => f r ^ j * seaRadial kF n r) (solidY l m) := by
  simpa only [one_mul, powerOp] using (hasForm_sphereWave hm n).mul (h.memLp_pow j)

theorem inner_power (hm' : m'.natAbs ≤ l') (hm : m.natAbs ≤ l) (i j n' n : ℕ) :
    ⟪powerOp f i (sphereWave kF l' m' n'), powerOp f j (sphereWave kF l m n)⟫_ℂ =
      radialMatrix kF f (i + j) n' n * if l' = l ∧ m' = m then 1 else 0 := by
  have := h.continuous
  --> this : Continuous f
  rw [(h.hasForm_power kF hm' i n').inner_eq (h.hasForm_power kF hm j n),
    integral_conj_solidY_mul hm' hm]
  --> ⊢ (↑(∫ (r : ℝ) in Set.Ioi 0, r ^ 2 * (f r ^ i * seaRadial kF n' r * (f r ^ j * seaRadial kF n r))) * if l' = l ∧ m' = m then 1 else 0) = …
  simp only [radialMatrix, pow_add, mul_mul_mul_comm (f _ ^ i) (seaRadial ..)]

/-- The Hilbert–Schmidt norms of a power of `f` on the whole sea, and on what the low holes miss. -/
theorem hsLe_power (N j : ℕ) :
    HSLe (powerOp f (j + 1) * fermiProj kF) √(seaMass kF f (j + 1)) ∧
    HSLe (powerOp f (j + 1) * (fermiProj kF - lowHoles kF N)) √(missedMass kF f N (j + 1)) := by
  have hi : Integrable (separated (f · ^ (j + 1)) fun _ => 1) :=
    (h.integrable.ofReal.mul_of_top_left (h.memLp_pow j)).congr
      (.of_forall fun x => by simp [separated, pow_succ'])
  --> hi : Integrable (separated (fun x => f x ^ (j + 1)) fun x => 1) volume
  have hs : IsHS (powerOp f (j + 1) * fermiProj kF) := isHS_mulOp_fermiProj kF (h.memLp_pow _) hi
  have whole : hsNorm (powerOp f (j + 1) * fermiProj kF) ^ 2 = seaMass kF f (j + 1) := by
    rw [powerOp, hsNorm_mulOp_fermiProj_sq kF (h.memLp_pow _) hi, fermiKernel_zero kF.nonneg]
    --> ⊢ (∫ (x : Space), ‖separated (fun x => f x ^ (j + 1)) (fun x => 1) x‖ ^ 2) * (↑kF ^ 3 / (6 * π ^ 2)) = seaMass kF f (j + 1)
    simp only [separated, mul_one, seaMass, integral_radial_sq (h.continuous.fun_pow _)]
    --> ⊢ (4 * π * ∫ (r : ℝ) in Set.Ioi 0, r ^ 2 * (f r ^ (j + 1) * f r ^ (j + 1))) * (↑kF ^ 3 / (6 * π ^ 2)) = ↑kF ^ 3 * (2 / (3 * π)) * ∫ (r : ℝ) in Set.Ioi 0, r ^ 2 * (f r ^ (j + 1) * f r ^ (j + 1))
    generalize (∫ r in Set.Ioi (0 : ℝ), _ : ℝ) = x
    --> x : ℝ  ⊢ 4 * π * x * (↑kF ^ 3 / (6 * π ^ 2)) = ↑kF ^ 3 * (2 / (3 * π)) * x
    field
  have split := hs.hsNorm_sq_eq_add (lowHoles_spec kF N).1
  --> split : hsNorm (powerOp f (j + 1) * fermiProj ↑kF) ^ 2 = hsNorm (powerOp f (j + 1) * fermiProj ↑kF * lowHoles kF N) ^ 2 + hsNorm (powerOp f (j + 1) * fermiProj ↑kF * (1 - lowHoles kF N)) ^ 2
  rw [mul_assoc, fermiProj_lowHoles, (lowHoles_spec kF N).2, whole,
    sum_labels (g := fun _ n => radialMatrix kF f (j + 1 + (j + 1)) n n) fun i hi => by
      --> split : seaMass kF f (j + 1) = ∑ i ∈ labels N, ‖(powerOp f (j + 1)) (labelled kF i)‖ ^ 2 + …
      --> i : (_ : ℕ) × ℕ × ℤ;  hi : i ∈ labels N
      --> ⊢ ‖(powerOp f (j + 1)) (labelled kF i)‖ ^ 2 = radialMatrix kF f (j + 1 + (j + 1)) i.snd.1 i.snd.1
      have hm := (mem_labels.1 hi).2
      --> hm : i.snd.2.natAbs ≤ i.fst
      rw [← inner_self_eq_norm_sq (𝕜 := ℂ), h.inner_power kF hm hm]
      --> ⊢ RCLike.re (↑(radialMatrix kF f (j + 1 + (j + 1)) i.snd.1 i.snd.1) * if i.fst = i.fst ∧ i.snd.2 = i.snd.2 then 1 else 0) = …
      simp] at split
  --> split : seaMass kF f (j + 1) = (labelSum N fun x n => radialMatrix kF f (j + 1 + (j + 1)) n n) + …
  exact ⟨hs.hsLe_sqrt whole.le,
    ((hs.mul_right _).hsLe_sqrt (sub_eq_of_eq_add' split).ge).congr
      (by rw [mul_assoc, mul_one_sub, fermiProj_lowHoles])⟩

/-- Traces bound what the low holes miss of the field. -/
theorem truncates {s ℓ μ : ℝ} (hs : seaMass kF f 1 ≤ s) (hℓ : missedMass kF f N 1 ≤ ℓ)
    (hμ : missedMass kF f N 2 ≤ μ) :
    Truncates (fermiProj kF) (lowHoles kF N) (fieldOp f) √s √ℓ √μ := by
  have key {A a} (hA : HSLe (powerOp f 1 * A) a) (k) : HSLe (fieldOp f k * A) a := by
    refine (hA.contract_left
      (norm_mulOp_le (memLp_direction_apply k) (norm_direction_apply_le k))).congr ?_
    --> ⊢ (mulOp fun x => ↑((‖x‖⁻¹ • x).ofLp k)) * (powerOp f 1 * A) = fieldOp f k * A
    rw [← mul_assoc, powerOp, ← mulOp_mul (memLp_direction_apply k) (h.memLp_pow 1)]
    --> ⊢ (mulOp fun x => ↑((‖x‖⁻¹ • x).ofLp k) * separated (fun x => f x ^ 1) (fun x => 1) x) * A = fieldOp f k * A
    exact congrArg (mulOp · * A) (funext fun x => by simp only [separated, pow_one]; /-> x : Space  ⊢ ↑((‖x‖⁻¹ • x).ofLp k) * (↑(f ‖x‖) * 1) = ↑(f ‖x‖) * ↑((‖x‖⁻¹ • x).ofLp k) -/ ring)
  exact ⟨isStarProjection_fermiProj kF, (lowHoles_spec kF N).1, fermiProj_lowHoles N,
    h.star_fieldOp, key ((h.hsLe_power kF N 0).1.mono (sqrt_le_sqrt hs)),
    key ((h.hsLe_power kF N 0).2.mono (sqrt_le_sqrt hℓ)),
    h.sum_fieldOp_sq ▸ (h.hsLe_power kF N 1).2.mono (sqrt_le_sqrt hμ)⟩

variable (hm : m.natAbs ≤ l)
include hm

/-- The field acts twice, with a low hole in between. -/
theorem sum_field_lowHoles_field (n : ℕ) :
    ∑ k, fieldOp f k (lowHoles kF N (fieldOp f k (sphereWave kF l m n))) = ∑ k ∈ hopDegrees N l,
      ((hopWeight l k * radialMatrix kF f 1 k n : ℝ) : ℂ) • powerOp f 1 (sphereWave kF l m k) := by
  have := h.continuous
  --> this : Continuous f
  have form {l m} (hm : Int.natAbs m ≤ l) (n k) : HasForm (fieldOp f k (sphereWave kF l m n)) _ _ :=
    (hasForm_sphereWave hm n).mul (h.memLp_field k)
  --> form : ∀ {l : ℕ} {m : ℤ}, m.natAbs ≤ l → ∀ (n : ℕ) (k : Fin 3), HasForm ((fieldOp f k) (sphereWave kF l m n)) (fun r => f r * seaRadial kF n r) fun ω => ↑(ω.ofLp k) * solidY l m ω
  simp only [lowHoles_apply, map_sum, map_smul]
  --> ⊢ ∑ x, ∑ x_1 ∈ labels N, ⟪labelled kF x_1, (fieldOp f x) (sphereWave kF l m n)⟫_ℂ • (fieldOp f x) (labelled kF x_1) = …
  rw [sum_comm, ← sum_product']
  --> ⊢ ∑ x ∈ labels N ×ˢ univ, ⟪labelled kF x.1, (fieldOp f x.2) (sphereWave kF l m n)⟫_ℂ • (fieldOp f x.2) (labelled kF x.1) = …
  refine Orbital.ext ((Filter.EventuallyEq.trans
    (toFun_finsetSum _
      (fun i hi => form (mem_labels.1 (mem_product.1 hi).1).2 i.1.2.1 i.2) _) ?_).trans
    (.symm (HasForm.sum _ _ (h.hasForm_power kF hm 1))))
  --> ⊢ (fun x => ∑ i ∈ labels N ×ˢ univ, ⟪labelled kF i.1, (fieldOp f i.2) (sphereWave kF l m n)⟫_ℂ * separated (fun r => f r * seaRadial kF i.1.snd.1 r) (fun ω => ↑(ω.ofLp i.2) * solidY i.1.fst i.1.snd.2 ω) x) =ᵐ[volume] separated (fun r => ∑ i ∈ hopDegrees N l, hopWeight l i * radialMatrix kF f 1 i n * (f r ^ 1 * seaRadial kF i r)) (solidY l m)
  filter_upwards [ae_norm_direction] with x hx
  --> x : Space;  hx : ‖‖x‖⁻¹ • x‖ = 1  ⊢ … = separated … (solidY l m) x
  simp only [separated, mul_assoc (hopWeight ..), ← sum_hopShare, Complex.ofReal_sum, sum_mul,
    sum_product, labels, sum_sigma]
  --> ⊢ ∑ x_1 ∈ range N, ∑ x_2 ∈ degrees N x_1, ∑ x_3 ∈ Icc (-↑x_1) ↑x_1, ∑ x_4, ⟪labelled kF ⟨x_1, (x_2, x_3)⟩, (fieldOp f x_4) (sphereWave kF l m n)⟫_ℂ * (↑(f ‖x‖ * seaRadial kF x_2 ‖x‖) * (↑((‖x‖⁻¹ • x).ofLp x_4) * solidY x_1 x_3 (‖x‖⁻¹ • x))) = ∑ x_1 ∈ range N, ∑ i ∈ degrees N x_1, ↑(hopShare l x_1 * (radialMatrix kF f 1 i n * (f ‖x‖ ^ 1 * seaRadial kF i ‖x‖))) * solidY l m (‖x‖⁻¹ • x)
  refine sum_congr rfl fun l' _ => sum_congr rfl fun n' _ => ?_
  --> l' : ℕ;  x✝¹ : l' ∈ range N;  n' : ℕ;  x✝ : n' ∈ degrees N l'
  --> ⊢ ∑ x_1 ∈ Icc (-↑l') ↑l', ∑ x_2, ⟪labelled kF ⟨l', (n', x_1)⟩, (fieldOp f x_2) (sphereWave kF l m n)⟫_ℂ * (↑(f ‖x‖ * seaRadial kF n' ‖x‖) * (↑((‖x‖⁻¹ • x).ofLp x_2) * solidY l' x_1 (‖x‖⁻¹ • x))) = ↑(hopShare l l' * (radialMatrix kF f 1 n' n * (f ‖x‖ ^ 1 * seaRadial kF n' ‖x‖))) * solidY l m (‖x‖⁻¹ • x)
  rw [Complex.ofReal_mul (hopShare ..), mul_right_comm, ← sum_harmonics_hop hm l' hx]
  --> ⊢ … = (∑ m' ∈ Icc (-↑l') ↑l', ∑ k, (∫ (ω : Space), (starRingEnd ℂ) (solidY l' m' ω) * (↑(ω.ofLp k) * solidY l m ω) ∂sphereMeasure) * (↑((‖x‖⁻¹ • x).ofLp k) * solidY l' m' (‖x‖⁻¹ • x))) * ↑…
  simp only [sum_mul]
  --> ⊢ … = ∑ x_1 ∈ Icc (-↑l') ↑l', ∑ i, (∫ (ω : Space), (starRingEnd ℂ) (solidY l' x_1 ω) * (↑(ω.ofLp i) * solidY l m ω) ∂sphereMeasure) * (↑((‖x‖⁻¹ • x).ofLp i) * solidY l' x_1 (‖x‖⁻¹ • x)) * …
  refine sum_congr rfl fun m' hm' => sum_congr rfl fun k _ => ?_
  --> m' : ℤ;  hm' : m' ∈ Icc (-↑l') ↑l';  k : Fin 3;  x✝ : k ∈ univ
  --> ⊢ ⟪labelled kF ⟨l', (n', m')⟩, (fieldOp f k) (sphereWave kF l m n)⟫_ℂ * (↑(f ‖x‖ * seaRadial kF n' ‖x‖) * (↑((‖x‖⁻¹ • x).ofLp k) * solidY l' m' (‖x‖⁻¹ • x))) = (∫ (ω : Space), (starRingEnd ℂ) (solidY l' m' ω) * (↑(ω.ofLp k) * solidY l m ω) ∂sphereMeasure) * (↑((‖x‖⁻¹ • x).ofLp k) * solidY l' m' (‖x‖⁻¹ • x)) * …
  rw [labelled, (hasForm_sphereWave (show m'.natAbs ≤ l' by rw [mem_Icc] at hm'; omega) n').inner_eq
    (form hm n k)]
  --> ⊢ (↑(∫ (r : ℝ) in Set.Ioi 0, r ^ 2 * (seaRadial kF n' r * (f r * seaRadial kF n r))) * ∫ (ω : Space), … ∂sphereMeasure) * (↑(f ‖x‖ * seaRadial kF n' ‖x‖) * …) = (∫ (ω : Space), (starRingEnd ℂ) (solidY l' m' ω) * (↑(ω.ofLp k) * solidY l m ω) ∂sphereMeasure) * (↑((‖x‖⁻¹ • x).ofLp k) * solidY l' m' (‖x‖⁻¹ • x)) * …
  simp only [radialMatrix, pow_one, mul_left_comm (seaRadial ..), Complex.ofReal_mul]
  --> ⊢ (↑(∫ (r : ℝ) in Set.Ioi 0, r ^ 2 * (f r * (seaRadial kF n' r * seaRadial kF n r))) * …) * (↑(f ‖x‖) * ↑(seaRadial kF n' ‖x‖) * …) = … * (↑(∫ (r : ℝ) in Set.Ioi 0, r ^ 2 * (f r * (seaRadial kF n' r * seaRadial kF n r))) * (↑(f ‖x‖) * ↑(seaRadial kF n' ‖x‖)))
  ring

theorem bounce_apply (α : ℝ) (n : ℕ) :
    bounce (fieldOp f) α (lowHoles kF N) (sphereWave kF l m n) =
      ∑ k ∈ hopDegrees N l, (hop kF f α l n k : ℂ) • powerOp f 1 (sphereWave kF l m k) -
        powerOp f 2 (sphereWave kF l m n) := by
  simp only [hop, Complex.ofReal_mul α, mul_smul, ← smul_sum, ← h.sum_field_lowHoles_field kF hm]
  --> ⊢ … = ↑α • ∑ k, (fieldOp f k) ((lowHoles kF N) ((fieldOp f k) (sphereWave kF l m n))) - (powerOp f 2) (sphereWave kF l m n)
  rw [bounce, h.sum_fieldOp_sq, sub_apply, smul_apply, _root_.sum_apply]
  --> ⊢ ↑α • ∑ i, (fieldOp f i * lowHoles kF N * fieldOp f i) (sphereWave kF l m n) - (powerOp f 2) (sphereWave kF l m n) = …
  rfl

theorem inner_power_bounce (hm' : m'.natAbs ≤ l') (α : ℝ) (j n n' : ℕ) :
    ⟪powerOp f j (sphereWave kF l' m' n'),
        bounce (fieldOp f) α (lowHoles kF N) (sphereWave kF l m n)⟫_ℂ =
      bounceEntry kF f N j α l n n' * if l' = l ∧ m' = m then 1 else 0 := by
  push_cast [h.bounce_apply kF hm, inner_sub_right, inner_sum, inner_smul_right,
    h.inner_power kF hm' hm, bounceEntry, sub_mul, sum_mul, mul_assoc]
  --> ⊢ (∑ x ∈ hopDegrees N l, ↑(hop kF f α l n x) * (↑(radialMatrix kF f (j + 1) n' x) * if l' = l ∧ m' = m then 1 else 0) - ↑(radialMatrix kF f (j + 2) n' n) * if l' = l ∧ m' = m then 1 else 0) = ∑ x ∈ hopDegrees N l, ↑(hop kF f α l n x) * (↑(radialMatrix kF f (j + 1) n' x) * if l' = l ∧ m' = m then 1 else 0) - ↑(radialMatrix kF f (j + 2) n' n) * if l' = l ∧ m' = m then 1 else 0
  rfl

theorem inner_bounce (α : ℝ) (n n' : ℕ) (hm' : m'.natAbs ≤ l') :
    ⟪sphereWave kF l' m' n', bounce (fieldOp f) α (lowHoles kF N) (sphereWave kF l m n)⟫_ℂ =
      bounceEntry kF f N 0 α l n n' * if l' = l ∧ m' = m then 1 else 0 := by
  rw [← h.inner_power_bounce kF hm hm', powerOp_zero]

/-- What `bounce` scatters out of the low holes keeps its angular momentum. -/
theorem hasForm_escaped (n : ℕ) :
    HasForm (((1 - lowHoles kF N) * bounce (fieldOp f) 2 (lowHoles kF N)) (sphereWave kF l m n))
      (escapedWave kF f N l n) (solidY l m) := by
  rw [mul_apply_eq_comp, sub_apply, (lowHoles_of_inner hm (h.inner_bounce kF hm 2 n)).1,
    one_apply_eq_self, h.bounce_apply kF hm]
  --> ⊢ HasForm (∑ k ∈ hopDegrees N l, ↑(hop kF f 2 l n k) • (powerOp f 1) (sphereWave kF l m k) - (powerOp f 2) (sphereWave kF l m n) - ∑ n_1 ∈ degrees N l, ↑(bounceEntry kF f N 0 2 l n n_1) • sphereWave kF l m n_1) (escapedWave kF f N l n) (solidY l m)
  refine (congrArg (HasForm _ · _) (funext fun r => ?_)).mp
    (((HasForm.sum _ _ (h.hasForm_power kF hm 1)).sub (h.hasForm_power kF hm 2 n)).sub
      (.sum _ _ (hasForm_sphereWave hm)))
  --> r : ℝ
  --> ⊢ ∑ i ∈ hopDegrees N l, hop kF f 2 l n i * (f r ^ 1 * seaRadial kF i r) - f r ^ 2 * seaRadial kF n r - ∑ i ∈ degrees N l, bounceEntry kF f N 0 2 l n i * seaRadial kF i r = escapedWave kF f N l n r
  simp only [escapedWave, mul_left_comm (hop ..), ← mul_sum]
  --> ⊢ f r ^ 1 * ∑ i ∈ hopDegrees N l, hop kF f 2 l n i * seaRadial kF i r - f r ^ 2 * seaRadial kF n r - … = f r * (∑ k ∈ hopDegrees N l, hop kF f 2 l n k * seaRadial kF k r - f r * seaRadial kF n r) - ∑ k ∈ degrees N l, bounceEntry kF f N 0 2 l n k * seaRadial kF k r
  ring

omit hm

/-- The Hilbert-Schmidt norm of the block within the low holes. -/
theorem hsLe_stayed (N : ℕ) (α : ℝ) :
    HSLe (lowHoles kF N * bounce (fieldOp f) α (lowHoles kF N) * lowHoles kF N)
      √(labelSum N (stayed kF f N α)) :=
  hsLe_mul_lowHoles fun _ hi =>
    (lowHoles_of_inner (mem_labels.1 hi).2 (h.inner_bounce kF (mem_labels.1 hi).2 α _)).2

/-- The Hilbert-Schmidt norm of the block that leaves the low holes. -/
theorem hsLe_escaped (N : ℕ) :
    HSLe ((1 - lowHoles kF N) * bounce (fieldOp f) 2 (lowHoles kF N) * lowHoles kF N)
      √(labelSum N (escaped kF f N)) := hsLe_mul_lowHoles fun i hi => by
  --> ⊢ ‖((1 - lowHoles kF N) * bounce (fieldOp f) 2 (lowHoles kF N)) (labelled kF i)‖ ^ 2 = escaped kF f N i.fst i.snd.1
  have hm := (mem_labels.1 hi).2
  --> hm : i.snd.2.natAbs ≤ i.fst
  rw [mul_apply_eq_comp, norm_sub_proj_apply_sq (lowHoles_spec kF N).1,
    (lowHoles_of_inner hm (h.inner_bounce kF hm 2 _)).2, ← inner_self_eq_norm_sq (𝕜 := ℂ)]
  --> ⊢ RCLike.re ⟪(bounce (fieldOp f) 2 (lowHoles kF N)) (labelled kF i), (bounce (fieldOp f) 2 (lowHoles kF N)) (labelled kF i)⟫_ℂ - ∑ n ∈ degrees N i.fst, bounceEntry kF f N 0 2 i.fst i.snd.1 n * bounceEntry kF f N 0 2 i.fst i.snd.1 n = escaped kF f N i.fst i.snd.1
  nth_rw 1 [h.bounce_apply kF hm]
  --> ⊢ RCLike.re ⟪∑ k ∈ hopDegrees N i.fst, ↑(hop kF f 2 i.fst i.snd.1 k) • (powerOp f 1) (sphereWave kF i.fst i.snd.2 k) - (powerOp f 2) (sphereWave kF i.fst i.snd.2 i.snd.1), …⟫_ℂ - … = escaped kF f N i.fst i.snd.1
  simp only [inner_sub_left, sum_inner, inner_smul_left, h.inner_power_bounce kF hm hm]
  --> ⊢ RCLike.re (∑ x ∈ hopDegrees N i.fst, (starRingEnd ℂ) ↑(hop kF f 2 i.fst i.snd.1 x) * (↑(bounceEntry kF f N 1 2 i.fst i.snd.1 x) * if True ∧ True then 1 else 0) - ↑(bounceEntry kF f N 2 2 i.fst i.snd.1 i.snd.1) * if True ∧ True then 1 else 0) - … = escaped kF f N i.fst i.snd.1
  simp [escaped, stayed]

/-- Against a local field, only the diagonal of the escaping block counts. -/
theorem hsInner_escaped (N : ℕ) {ζ : Space → ℂ} (hζ : MemLp ζ ⊤) :
    hsInner ((1 - lowHoles kF N) * bounce (fieldOp f) 2 (lowHoles kF N) * lowHoles kF N)
        (mulOp ζ * fermiProj kF) =
      ∫ x, ζ x * escapedDensity kF f N ‖x‖ := by
  have form (i) (hi : i ∈ labels N) := h.hasForm_escaped kF (N := N) (mem_labels.1 hi).2 i.2.1
  --> form : ∀ i ∈ labels N, HasForm (((1 - lowHoles kF N) * bounce (fieldOp f) 2 (lowHoles kF N)) (sphereWave kF i.fst i.snd.2 i.snd.1)) (escapedWave kF f N i.fst i.snd.1) (solidY i.fst i.snd.2)
  generalize (1 - lowHoles kF N) * bounce (fieldOp f) 2 (lowHoles kF N) = A at form
  --> A : Orbital →L[ℂ] Orbital
  --> form : ∀ i ∈ labels N, HasForm (A …) (escapedWave kF f N i.fst i.snd.1) (solidY i.fst i.snd.2)
  --> ⊢ hsInner (A * lowHoles kF N) (mulOp ζ * fermiProj ↑kF) = ∫ (x : Space), ζ x * ↑(escapedDensity kF f N ‖x‖)
  trans ∑ i ∈ labels N, ⟪A (labelled kF i), mulOp ζ (labelled kF i)⟫_ℂ
  --> ⊢ … = ∑ i ∈ labels N, ⟪A (labelled kF i), (mulOp ζ) (labelled kF i)⟫_ℂ
  · simp only [hsInner, lowHoles, mul_sum, star_sum, sum_mul, mul_ketBra, star_ketBra, ketBra_mul]
    --> ⊢ trace (∑ x ∈ labels N, ketBra (labelled kF x) ((star (mulOp ζ * fermiProj ↑kF)) (A (labelled kF x)))) = …
    rw [IsTraceClass.trace_sum _ fun _ => isTraceClass_ketBra ..]
    --> ⊢ ∑ j ∈ labels N, trace (ketBra (labelled kF j) ((star (mulOp ζ * fermiProj ↑kF)) (A (labelled kF j)))) = …
    refine sum_congr rfl fun i hi => ?_
    --> i : (_ : ℕ) × ℕ × ℤ;  hi : i ∈ labels N
    --> ⊢ trace (ketBra (labelled kF i) ((star (mulOp ζ * fermiProj ↑kF)) (A (labelled kF i)))) = …
    rw [trace_ketBra, ← inner_star_apply, star_star, mul_apply_eq_comp, fermiProj_labelled hi]
  --> ⊢ ∑ i ∈ labels N, ⟪A (labelled kF i), (mulOp ζ) (labelled kF i)⟫_ℂ = …
  simp only [Orbital.inner_eq]
  --> ⊢ ∑ x ∈ labels N, ∫ (x_1 : Space), ((mulOp ζ) (labelled kF x)).toFun x_1 * (starRingEnd ℂ) ((A (labelled kF x)).toFun x_1) = …
  rw [← integral_finsetSum _ fun i _ => by
    --> i : (_ : ℕ) × ℕ × ℤ;  x✝ : i ∈ labels N
    --> ⊢ Integrable (fun x => ((mulOp ζ) (labelled kF i)).toFun x * (starRingEnd ℂ) ((A (labelled kF i)).toFun x)) volume
    exact (Orbital.memLp _).integrable_mul (Orbital.memLp _).star]
  --> ⊢ ∫ (a : Space), ∑ i ∈ labels N, ((mulOp ζ) (labelled kF i)).toFun a * (starRingEnd ℂ) ((A (labelled kF i)).toFun a) = …
  refine integral_congr_ae ?_
  --> ⊢ (fun a => …) =ᵐ[volume] fun x => ζ x * ↑(escapedDensity kF f N ‖x‖)
  filter_upwards [ae_norm_direction,
    (labels N).eventually_all.2 fun i hi =>
      (form i hi).and ((hasForm_sphereWave (kF := kF) (mem_labels.1 hi).2 i.2.1).and
        (toFun_mulOp hζ (labelled kF i)))] with x hx e
  --> x : Space;  hx : ‖‖x‖⁻¹ • x‖ = 1
  --> e : ∀ i ∈ labels N, (A (sphereWave kF i.fst i.snd.2 i.snd.1)).toFun x = separated (escapedWave kF f N i.fst i.snd.1) (solidY i.fst i.snd.2) x ∧ (sphereWave kF i.fst i.snd.2 i.snd.1).toFun x = separated (seaRadial kF i.snd.1) (solidY i.fst i.snd.2) x ∧ ((mulOp ζ) (labelled kF i)).toFun x = ζ x * (labelled kF i).toFun x
  --> ⊢ ∑ i ∈ labels N, ((mulOp ζ) (labelled kF i)).toFun x * (starRingEnd ℂ) ((A (labelled kF i)).toFun x) = ζ x * ↑(escapedDensity kF f N ‖x‖)
  rw [sum_congr rfl fun i hi => by rw [(e i hi).1, (e i hi).2.2, (e i hi).2.1]]
  --> ⊢ ∑ i ∈ labels N, ζ x * separated (seaRadial kF i.snd.1) (solidY i.fst i.snd.2) x * (starRingEnd ℂ) (separated (escapedWave kF f N i.fst i.snd.1) (solidY i.fst i.snd.2) x) = ζ x * ↑(escapedDensity kF f N ‖x‖)
  push_cast [labels, sum_sigma, sum_product, escapedDensity, labelSum, mul_sum]
  --> ⊢ ∑ x_1 ∈ range N, ∑ x_2 ∈ degrees N x_1, ∑ x_3 ∈ Icc (-↑x_1) ↑x_1, ζ x * separated (seaRadial kF x_2) (solidY x_1 x_3) x * (starRingEnd ℂ) (separated (escapedWave kF f N x_1 x_2) (solidY x_1 x_3) x) = ∑ x_1 ∈ range N, ∑ i ∈ degrees N x_1, ζ x * (1 / (4 * ↑π) * ((2 * ↑x_1 + 1) * (↑(escapedWave kF f N x_1 i ‖x‖) * ↑(seaRadial kF i ‖x‖))))
  refine sum_congr rfl fun l _ => sum_congr rfl fun n _ => ?_
  -- By the addition theorem, the sum over `m` is spherical.
  --> l : ℕ;  x✝¹ : l ∈ range N;  n : ℕ;  x✝ : n ∈ degrees N l
  --> ⊢ ∑ x_1 ∈ Icc (-↑l) ↑l, ζ x * separated (seaRadial kF n) (solidY l x_1) x * (starRingEnd ℂ) (separated (escapedWave kF f N l n) (solidY l x_1) x) = ζ x * (1 / (4 * ↑π) * ((2 * ↑l + 1) * (↑(escapedWave kF f N l n ‖x‖) * ↑(seaRadial kF n ‖x‖))))
  have key :=
    congr(ζ x * escapedWave kF f N l n ‖x‖ * seaRadial kF n ‖x‖ * $(sum_conj_solidY_mul l hx hx))
  --> key : ζ x * ↑(escapedWave kF f N l n ‖x‖) * ↑(seaRadial kF n ‖x‖) * ∑ m ∈ Icc (-↑l) ↑l, (starRingEnd ℂ) (solidY l m (‖x‖⁻¹ • x)) * solidY l m (‖x‖⁻¹ • x) = ζ x * ↑(escapedWave kF f N l n ‖x‖) * ↑(seaRadial kF n ‖x‖) * ↑((2 * ↑l + 1) / (4 * π) * legendre l ⟪‖x‖⁻¹ • x, ‖x‖⁻¹ • x⟫_ℝ)
  rw [real_inner_self_eq_norm_sq, hx, one_pow, legendre, gegenbauer_one, mul_sum] at key
  --> key : ∑ i ∈ Icc (-↑l) ↑l, … * ((starRingEnd ℂ) (solidY l i (‖x‖⁻¹ • x)) * solidY l i (‖x‖⁻¹ • x)) = … * ↑((2 * ↑l + 1) / (4 * π) * 1)
  refine (sum_congr rfl fun m _ => ?_).trans (key.trans (by push_cast; /-> ⊢ ζ x * ↑(escapedWave kF f N l n ‖x‖) * ↑(seaRadial kF n ‖x‖) * ((2 * ↑l + 1) / (4 * ↑π) * 1) = … -/ ring))
  --> m : ℤ;  x✝ : m ∈ Icc (-↑l) ↑l
  --> ⊢ ζ x * separated (seaRadial kF n) (solidY l m) x * (starRingEnd ℂ) (separated (escapedWave kF f N l n) (solidY l m) x) = ζ x * ↑(escapedWave kF f N l n ‖x‖) * ↑(seaRadial kF n ‖x‖) * ((starRingEnd ℂ) (solidY l m (‖x‖⁻¹ • x)) * solidY l m (‖x‖⁻¹ • x))
  simp only [separated, map_mul, Complex.conj_ofReal]
  --> ⊢ ζ x * (↑(seaRadial kF n ‖x‖) * solidY l m (‖x‖⁻¹ • x)) * (↑(escapedWave kF f N l n ‖x‖) * …) = ζ x * ↑(escapedWave kF f N l n ‖x‖) * ↑(seaRadial kF n ‖x‖) * ((starRingEnd ℂ) (solidY l m (‖x‖⁻¹ • x)) * solidY l m (‖x‖⁻¹ • x))
  ring

end IsRadialField

end Jellium.TwoSided.Kinetic

end Jellium.Upper.TwoSided.Kinetic.RadialField

section Jellium.Upper.TwoSided.Kinetic.Tame

/-!
# Radial integrals of ripples and Laguerre series

A *ripple* is the radial factor `seaRadial` of a hole. Both kinds of functions are entire, so the
midpoint rule converges exponentially. In one dimension we can afford seventy digits, so the crudest
bounds are enough, both here and in propagating the errors.

`Tame` carries the bounds for `Tame.midpoint`, and `Agree` propagates the errors.
-/

open MeasureTheory Finset Real Jellium.Math Jellium.Kick
open scoped Shortcuts

namespace Jellium.TwoSided.Kinetic

variable {kF : Fermi}

/-- `f` is at most `B 0 / (1 + ‖z‖)²` in the strip of width `Y`, and `B 1 / x⁴` beyond `R`. -/
structure Tame (Y R : ℝ) (B : ℕ → ℝ) (f : ℝ → ℝ) : Prop where
  near : ∃ g : ℂ → ℂ, Differentiable ℂ g ∧ (∀ x : ℝ, g x = f x) ∧
    ∀ z : ℂ, |z.im| ≤ Y → (1 + ‖z‖) ^ 2 * ‖g z‖ ≤ B 0
  far x : 1 ≤ x → R ≤ x → x ^ 4 * ‖f x‖ ≤ B 1

variable {Y R a b c x y x' y' : ℝ} {A B : ℕ → ℝ} {f g : ℝ → ℝ}

private theorem mul_le_mul_of_le {z : ℝ} (h : x ≤ a) (h' : y ≤ b) (e : z ≤ x * y)
    (hx : 0 ≤ x := by positivity) (hy : 0 ≤ y := by positivity) : z ≤ a * b :=
  e.trans (mul_le_mul h h' hy (hx.trans h))

namespace Tame

theorem add (hf : Tame Y R A f) (hg : Tame Y R B g) :
    Tame Y R (fun i => A i + B i) fun x => f x + g x := by
  obtain ⟨⟨F, dF, eF, hF⟩, hf⟩ := hf
  --> hf : ∀ (x : ℝ), 1 ≤ x → R ≤ x → x ^ 4 * ‖f x‖ ≤ A 1;  F : ℂ → ℂ;  dF : Differentiable ℂ F
  --> eF : ∀ (x : ℝ), F ↑x = ↑(f x);  hF : ∀ (z : ℂ), |z.im| ≤ Y → (1 + ‖z‖) ^ 2 * ‖F z‖ ≤ A 0
  obtain ⟨⟨G, dG, eG, hG⟩, hg⟩ := hg
  --> hg : ∀ (x : ℝ), 1 ≤ x → R ≤ x → x ^ 4 * ‖g x‖ ≤ B 1;  G : ℂ → ℂ;  dG : Differentiable ℂ G
  --> eG : ∀ (x : ℝ), G ↑x = ↑(g x);  hG : ∀ (z : ℂ), |z.im| ≤ Y → (1 + ‖z‖) ^ 2 * ‖G z‖ ≤ B 0
  refine ⟨⟨fun z => F z + G z, dF.add dG, by simp [eF, eG], fun z hz => ?_⟩, fun x h₁ h₂ => ?_⟩
  --> z : ℂ;  hz : |z.im| ≤ Y  ⊢ (1 + ‖z‖) ^ 2 * ‖(fun z => F z + G z) z‖ ≤ A 0 + B 0
  · linear_combination hF z hz + hG z hz + (1 + ‖z‖) ^ 2 * norm_add_le (F z) (G z)
  --> x : ℝ;  h₁ : 1 ≤ x;  h₂ : R ≤ x  ⊢ x ^ 4 * ‖f x + g x‖ ≤ A 1 + B 1
  · linear_combination hf x h₁ h₂ + hg x h₁ h₂ + x ^ 4 * norm_add_le (f x) (g x)

theorem const_mul (hf : Tame Y R A f) (hc : |c| ≤ a) :
    Tame Y R (fun i => a * A i) fun x => c * f x := by
  obtain ⟨⟨F, dF, eF, hF⟩, hf⟩ := hf
  --> hf : ∀ (x : ℝ), 1 ≤ x → R ≤ x → x ^ 4 * ‖f x‖ ≤ A 1;  F : ℂ → ℂ;  dF : Differentiable ℂ F
  --> eF : ∀ (x : ℝ), F ↑x = ↑(f x);  hF : ∀ (z : ℂ), |z.im| ≤ Y → (1 + ‖z‖) ^ 2 * ‖F z‖ ≤ A 0
  exact ⟨⟨fun z => c * F z, dF.const_mul _, by simp [eF], fun z hz =>
      mul_le_mul_of_le hc (hF z hz) (by rw [norm_mul, Complex.norm_real, mul_left_comm]; /-> z : ℂ;  hz : |z.im| ≤ Y  ⊢ ‖c‖ * ((1 + ‖z‖) ^ 2 * ‖F z‖) ≤ |c| * ((1 + ‖z‖) ^ 2 * ‖F z‖) -/ rfl)⟩,
    fun x h₁ h₂ => mul_le_mul_of_le hc (hf x h₁ h₂) (by rw [norm_mul, mul_left_comm]; /-> x : ℝ;  h₁ : 1 ≤ x;  h₂ : R ≤ x  ⊢ ‖c‖ * (x ^ 4 * ‖f x‖) ≤ |c| * (x ^ 4 * ‖f x‖) -/ rfl)⟩

/-- The bounds of a product are the products of the bounds. -/
theorem mul (hf : Tame Y R A f) (hg : Tame Y R B g) :
    Tame Y R (fun i => A i * B i) fun x => f x * g x := by
  obtain ⟨⟨F, dF, eF, hF⟩, hf⟩ := hf
  --> hf : ∀ (x : ℝ), 1 ≤ x → R ≤ x → x ^ 4 * ‖f x‖ ≤ A 1;  F : ℂ → ℂ;  dF : Differentiable ℂ F
  --> eF : ∀ (x : ℝ), F ↑x = ↑(f x);  hF : ∀ (z : ℂ), |z.im| ≤ Y → (1 + ‖z‖) ^ 2 * ‖F z‖ ≤ A 0
  obtain ⟨⟨G, dG, eG, hG⟩, hg⟩ := hg
  --> hg : ∀ (x : ℝ), 1 ≤ x → R ≤ x → x ^ 4 * ‖g x‖ ≤ B 1;  G : ℂ → ℂ;  dG : Differentiable ℂ G
  --> eG : ∀ (x : ℝ), G ↑x = ↑(g x);  hG : ∀ (z : ℂ), |z.im| ≤ Y → (1 + ‖z‖) ^ 2 * ‖G z‖ ≤ B 0
  refine ⟨⟨fun z => F z * G z, dF.mul dG, by simp [eF, eG],
        fun z hz => mul_le_mul_of_le (hF z hz) (hG z hz) ?_⟩,
      fun x h₁ h₂ => mul_le_mul_of_le (hf x h₁ h₂) (hg x h₁ h₂) ?_⟩ <;>
    · rw [norm_mul, ← mul_assoc]
      exact mul_le_mul_of_nonneg_left
        (le_mul_of_one_le_left (norm_nonneg _) (one_le_pow₀ (by simp [*]))) (by positivity)

theorem pow_mul (hf : Tame Y R A f) (hg : Tame Y R B g) (j : ℕ) :
    Tame Y R (fun i => A i ^ j * B i) fun x => f x ^ j * g x := by
  induction j with
  --> ⊢ Tame Y R (fun i => A i ^ 0 * B i) fun x => f x ^ 0 * g x
  | zero => simpa only [pow_zero, one_mul]
  --> ih : Tame Y R (fun i => A i ^ j * B i) fun x => f x ^ j * g x
  --> ⊢ Tame Y R (fun i => A i ^ (j + 1) * B i) fun x => f x ^ (j + 1) * g x
  | succ j ih => simpa only [pow_succ', mul_assoc] using hf.mul ih

theorem pow (hf : Tame Y R A f) (j : ℕ) : Tame Y R (A · ^ (j + 1)) (f · ^ (j + 1)) :=
  hf.pow_mul hf j

theorem sum {N : ℕ} {A : ℕ → ℕ → ℝ} {f : ℕ → ℝ → ℝ} (h : ∀ n < N, Tame Y R (A n) (f n)) :
    Tame Y R (fun i => ∑ n ∈ range N, A n i) fun x => ∑ n ∈ range N, f n x := by
  induction N with
  --> h : ∀ n < 0, Tame Y R (A n) (f n)
  --> ⊢ Tame Y R (fun i => ∑ n ∈ range 0, A n i) fun x => ∑ n ∈ range 0, f n x
  | zero => exact ⟨⟨0, differentiable_zero, by simp⟩, by simp⟩
  | succ N ih =>
    --> ih : (∀ n < N, Tame Y R (A n) (f n)) → Tame Y R (fun i => ∑ n ∈ range N, A n i) fun x => ∑ n ∈ range N, f n x
    --> h : ∀ n < N + 1, Tame Y R (A n) (f n)
    --> ⊢ Tame Y R (fun i => ∑ n ∈ range (N + 1), A n i) fun x => ∑ n ∈ range (N + 1), f n x
    rw [Nat.forall_lt_succ_right] at h
    --> h : (∀ m < N, Tame Y R (A m) (f m)) ∧ Tame Y R (A N) (f N)
    simpa only [sum_range_succ] using (ih h.1).add h.2

theorem continuous (hf : Tame Y R A f) : Continuous f := by
  obtain ⟨F, dF, eF, -⟩ := hf.near
  --> F : ℂ → ℂ;  dF : Differentiable ℂ F;  eF : ∀ (x : ℝ), F ↑x = ↑(f x)
  exact (Complex.continuous_re.comp (dF.continuous.comp Complex.continuous_ofReal)).congr
    fun x => by simp [eF]

/-- A tame radial function is square integrable over space. -/
theorem memLp (hf : Tame Y R A f) (hY : 0 ≤ Y) : MemLp (fun x : Space => f ‖x‖) 2 := by
  obtain ⟨F, -, eF, hF⟩ := hf.near
  --> F : ℂ → ℂ;  eF : ∀ (x : ℝ), F ↑x = ↑(f x);  hF : ∀ (z : ℂ), |z.im| ≤ Y → (1 + ‖z‖) ^ 2 * ‖F z‖ ≤ A 0
  have := hf.continuous
  --> this : Continuous f
  refine (memLp_two_iff_integrable_sq (by fun_prop)).2
    (((integrable_one_add_norm (r := 4) (by norm_num)).const_mul (A 0 ^ 2)).mono' (by fun_prop)
      (.of_forall fun x => ?_))
  --> x : Space  ⊢ ‖f ‖x‖ ^ 2‖ ≤ A 0 ^ 2 * (1 + ‖x‖) ^ (-4)
  have h := pow_le_pow_left₀ (by positivity) (hF ‖x‖ (by simpa)) 2
  --> h : ((1 + ‖↑‖x‖‖) ^ 2 * ‖F ↑‖x‖‖) ^ 2 ≤ A 0 ^ 2
  rw [eF, Complex.norm_real, Complex.norm_real, norm_norm] at h
  --> h : ((1 + ‖x‖) ^ 2 * ‖f ‖x‖‖) ^ 2 ≤ A 0 ^ 2
  rw [rpow_neg (by positivity), rpow_ofNat, le_mul_inv_iff₀ (by positivity), norm_pow]
  --> ⊢ ‖f ‖x‖‖ ^ 2 * (1 + ‖x‖) ^ 4 ≤ A 0 ^ 2
  linear_combination h

private theorem sum_inv_midNode_sq_le (hc : 0 < c) {N : ℕ} (hN : 0 < N) (M : ℕ) :
    ∑ i ∈ range M, c / midNode c (i + N) ^ 2 ≤ 1 / (c * N) := by
  have key := sum_range_sub' (fun i => 1 / (c * (i + N : ℕ))) M
  --> key : ∑ i ∈ range M, (1 / (c * ↑(i + N)) - 1 / (c * ↑(i + 1 + N))) = 1 / (c * ↑(0 + N)) - 1 / (c * ↑(M + N))
  rw [zero_add] at key
  --> key : ∑ i ∈ range M, (1 / (c * ↑(i + N)) - 1 / (c * ↑(i + 1 + N))) = 1 / (c * ↑N) - 1 / (c * ↑(M + N))
  refine (sum_le_sum fun i _ => ?_).trans (key.trans_le (sub_le_self _ (by positivity)))
  --> i : ℕ;  x✝ : i ∈ range M  ⊢ c / midNode c (i + N) ^ 2 ≤ 1 / (c * ↑(i + N)) - 1 / (c * ↑(i + 1 + N))
  push_cast [midNode]
  --> ⊢ c / (c * (1 / 2 + (↑i + ↑N))) ^ 2 ≤ 1 / (c * (↑i + ↑N)) - 1 / (c * (↑i + 1 + ↑N))
  field_simp
  --> ⊢ 2 ^ 2 * (↑i + ↑N) * (↑i + 1 + ↑N) ≤ (1 + 2 * (↑i + ↑N)) ^ 2 * (↑i + 1 + ↑N - (↑i + ↑N))
  linarith

/-- The midpoint rule for a radial integral. -/
theorem midpoint {N : ℕ} (hf : Tame Y (c * N) A f) (hg : Tame Y (c * N) B g) (hY : 0 < Y)
    (hc : 0 < c) (hR : 1 ≤ c * N) (he : ∀ x, f (-x) * g (-x) = f x * g x) :
    |(∫ r in .Ioi 0, r ^ 2 * (f r * g r)) -
        ∑ i ∈ range N, c * midNode c i ^ 2 * (f (midNode c i) * g (midNode c i))| ≤
      A 0 * B 0 * π * geomTail (2 * π * Y / c) 1 + A 1 * B 1 / (c * N) ^ 5 := by
  obtain ⟨⟨F, dF, eF, hF⟩, hf⟩ := hf
  --> hf : ∀ (x : ℝ), 1 ≤ x → c * ↑N ≤ x → x ^ 4 * ‖f x‖ ≤ A 1;  F : ℂ → ℂ;  dF : Differentiable ℂ F
  --> eF : ∀ (x : ℝ), F ↑x = ↑(f x);  hF : ∀ (z : ℂ), |z.im| ≤ Y → (1 + ‖z‖) ^ 2 * ‖F z‖ ≤ A 0
  obtain ⟨⟨G, dG, eG, hG⟩, hg⟩ := hg
  --> hg : ∀ (x : ℝ), 1 ≤ x → c * ↑N ≤ x → x ^ 4 * ‖g x‖ ≤ B 1;  G : ℂ → ℂ;  dG : Differentiable ℂ G
  --> eG : ∀ (x : ℝ), G ↑x = ↑(g x);  hG : ∀ (z : ℂ), |z.im| ≤ Y → (1 + ‖z‖) ^ 2 * ‖G z‖ ≤ B 0
  let u (r : ℝ) := r ^ 2 * (f r * g r)
  -- The integrand is even and analytic in a strip, so the infinite sum is exponentially accurate.
  have strip : Strip Y (fun z => A 0 * B 0 * (1 + z.re ^ 2)⁻¹) (u ·) := by
    refine .of_entire (g := fun z => z ^ 2 * (F z * G z)) hY (by fun_prop) (by simp [u, eF, eG])
      fun z hz =>
        (le_mul_inv_iff₀ (by positivity)).2 (mul_le_mul_of_le (hF z hz.le) (hG z hz.le) ?_)
    --> z : ℂ;  hz : |z.im| < Y
    --> ⊢ ‖z ^ 2 * (F z * G z)‖ * (1 + z.re ^ 2) ≤ (1 + ‖z‖) ^ 2 * ‖F z‖ * ((1 + ‖z‖) ^ 2 * ‖G z‖)
    rw [norm_mul, norm_mul, norm_pow, mul_right_comm, mul_mul_mul_comm _ ‖F z‖]
    --> ⊢ ‖z‖ ^ 2 * (1 + z.re ^ 2) * (‖F z‖ * ‖G z‖) ≤ (1 + ‖z‖) ^ 2 * (1 + ‖z‖) ^ 2 * (‖F z‖ * ‖G z‖)
    gcongr <;> nlinarith [z.abs_re_le_norm, abs_nonneg z.re, sq_abs z.re]
  obtain ⟨hs, near⟩ := strip.midpoint (integrable_inv_one_add_sq.const_mul (A 0 * B 0))
    (fun x => by simp only [u, he, neg_sq])
    (fun x => le_trans (by gcongr; simp) ((le_mul_inv_iff₀ (by positivity)).1 (strip.norm_le x))) hc
  --> hs : Summable fun n => ↑(u (midNode c n))
  --> near : ‖(∫ (x : ℝ) in Set.Ioi 0, ↑(u x)) - ↑c * ∑' (n : ℕ), ↑(u (midNode c n))‖ ≤ (∫ (x : ℝ), A 0 * B 0 * (1 + x ^ 2)⁻¹) * geomTail (2 * π * Y / c) 1
  rw [Complex.summable_ofReal] at hs
  --> hs : Summable fun n => u (midNode c n)
  rw [integral_complex_ofReal, ← Complex.ofReal_tsum, ← Complex.ofReal_mul, ← Complex.ofReal_sub,
    Complex.norm_real, integral_const_mul, integral_univ_inv_one_add_sq] at near
  --> near : ‖(∫ (x : ℝ) in Set.Ioi 0, u x) - c * ∑' (a : ℕ), u (midNode c a)‖ ≤ A 0 * B 0 * π * geomTail (2 * π * Y / c) 1
  refine (abs_sub_le ..).trans (add_le_add near ?_)
  --> ⊢ |c * ∑' (a : ℕ), u (midNode c a) - …| ≤ A 1 * B 1 / (c * ↑N) ^ 5
  simp only [mul_assoc c]
  --> ⊢ |c * ∑' (a : ℕ), u (midNode c a) - ∑ x ∈ range N, c * (midNode c x ^ 2 * (f (midNode c x) * g (midNode c x)))| ≤ A 1 * B 1 / (c * ↑N) ^ 5
  rw [← tsum_mul_left, ← (hs.mul_left c).sum_add_tsum_nat_add N, add_sub_cancel_left]
  --> ⊢ |∑' (i : ℕ), c * u (midNode c (i + N))| ≤ A 1 * B 1 / (c * ↑N) ^ 5
  have hN : 0 < N := Nat.cast_pos.1 (pos_of_mul_pos_right (one_pos.trans_le hR) hc.le)
  -- The omitted nodes are bounded by a telescoping sum.
  have far (x) (hx : c * N ≤ x) : ‖c * u x‖ ≤ A 1 * B 1 / (c * N) ^ 4 * (c / x ^ 2) := by
    have h₁ := hR.trans hx
    --> h₁ : 1 ≤ x
    have := mul_le_mul_of_le (hf x h₁ hx) (hg x h₁ hx) le_rfl
    --> this : x ^ 4 * ‖f x‖ * (x ^ 4 * ‖g x‖) ≤ A 1 * B 1
    refine le_trans (le_of_eq ?_) (mul_le_mul_of_nonneg_right
      (div_le_div₀ (le_trans (by positivity) this) this
        (by positivity) (pow_le_pow_left₀ (by positivity) hx 4))
      (by positivity))
    --> ⊢ ‖c * u x‖ = x ^ 4 * ‖f x‖ * (x ^ 4 * ‖g x‖) / x ^ 4 * (c / x ^ 2)
    simp only [u, norm_mul, norm_of_nonneg hc.le, norm_of_nonneg (sq_nonneg x)]
    --> ⊢ c * (x ^ 2 * (‖f x‖ * ‖g x‖)) = x ^ 4 * ‖f x‖ * (x ^ 4 * ‖g x‖) / x ^ 4 * (c / x ^ 2)
    field
  refine le_of_tendsto' ((summable_nat_add_iff N).2 (hs.mul_left c)).hasSum.tendsto_sum_nat.norm
    fun M => (norm_sum_le_of_le _ fun i _ =>
      far _ (le_trans (by gcongr; omega) (mul_le_midNode hc _))).trans ?_
  --> M : ℕ
  --> ⊢ ∑ b ∈ range M, A 1 * B 1 / (c * ↑N) ^ 4 * (c / midNode c (b + N) ^ 2) ≤ A 1 * B 1 / (c * ↑N) ^ 5
  rw [← mul_sum, pow_succ _ 4, div_mul_eq_div_mul_one_div _ (_ ^ 4)]
  --> ⊢ A 1 * B 1 / (c * ↑N) ^ 4 * ∑ i ∈ range M, c / midNode c (i + N) ^ 2 ≤ A 1 * B 1 / (c * ↑N) ^ 4 * (1 / (c * ↑N))
  exact mul_le_mul_of_nonneg_left (sum_inv_midNode_sq_le hc hN M)
    (nonneg_of_mul_nonneg_left ((norm_nonneg _).trans (far _ le_rfl)) (by positivity))

end Tame

/-- Laguerre series are tame. -/
theorem tame_series (F : Radial) (hw : 0 < F.width) (hY : 0 ≤ Y) (hR : 0 ≤ R) {e : ℕ} (he : e ≤ 1)
    (hf : ∀ t, f t = F.ofSq t) :
    Tame Y R (fun i =>
        3125 * F.height (1 / 2) * exp (Y + 2 * F.width ^ 2 + (Y ^ 2 - i * R ^ 2 / 8) / F.width ^ 2))
      fun r => r ^ e * f (r ^ 2) := by
  -- A fifth power is below `5 ^ 5` times an exponential, for which half of the Gaussian pays.
  have key {z : ℂ} {a b : ℝ} (hz : |z.im| ≤ Y) (ha : a ≤ z.re ^ 2) (hb : b ≤ (1 + ‖z‖) ^ 4) :
      b * ‖z ^ e * F.ofSq (z ^ 2)‖ ≤
        3125 * F.height (1 / 2) * exp (Y + 2 * F.width ^ 2 + (Y ^ 2 - a / 8) / F.width ^ 2) := by
    have h₀ : 0 ≤ F.height (1 / 2) := by unfold Radial.height; /-> ⊢ 0 ≤ (∑ n ∈ range F.size, |F.coeff n| / ((1 - 1 / 2) / (1 + 1 / 2)) ^ n) * rexp (-1.5 * log (1 - (1 - 1 / 2) / (1 + 1 / 2))) -/ positivity
    have h₁ : (1 + ‖z‖) ^ 5 ≤ (5 * exp (‖z‖ / 5)) ^ 5 :=
      pow_le_pow_left₀ (by positivity) (by linarith [add_one_le_exp (‖z‖ / 5)]) 5
    refine (mul_le_mul_of_le h₁
      (F.norm_ofSq_le (l := 1 / 2) (isSquareOf_sq z) (by norm_num)) ?_).trans ?_
    --> ⊢ b * ‖z ^ e * F.ofSq (z ^ 2)‖ ≤ (1 + ‖z‖) ^ 5 * ‖F.ofSq (z ^ 2)‖
    · rw [norm_mul, ← mul_assoc, pow_succ _ 4]
      --> ⊢ b * ‖z ^ e‖ * ‖F.ofSq (z ^ 2)‖ ≤ (1 + ‖z‖) ^ 4 * (1 + ‖z‖) * ‖F.ofSq (z ^ 2)‖
      gcongr
      --> ⊢ ‖z ^ e‖ ≤ 1 + ‖z‖
      interval_cases e <;> simp
    --> ⊢ (5 * rexp (‖z‖ / 5)) ^ 5 * (F.height (1 / 2) * rexp ((z.im ^ 2 / (1 / 2) - 1 / 2 * z.re ^ 2) / (2 * F.width ^ 2))) ≤ …
    rw [mul_pow, ← exp_nat_mul, mul_mul_mul_comm, ← exp_add]
    --> ⊢ 5 ^ 5 * F.height (1 / 2) * rexp (↑5 * (‖z‖ / 5) + … / (2 * F.width ^ 2)) ≤ …
    gcongr ?_ * _ * exp ?_
    --> ⊢ 5 ^ 5 ≤ 3125
    · norm_num
    --> ⊢ ↑5 * (‖z‖ / 5) + … ≤ Y + 2 * F.width ^ 2 + (Y ^ 2 - a / 8) / F.width ^ 2
    have h₂ := sq_le_sq' (neg_le_of_abs_le hz) (le_of_abs_le hz)
    --> h₂ : z.im ^ 2 ≤ Y ^ 2
    linear_combination (norm := exact le_of_eq (by field)) z.norm_le_abs_re_add_abs_im + hz +
      (h₂ + (ha + sq_nonneg (|z.re| - 4 * F.width ^ 2) + sq_abs z.re) / 8) / F.width ^ 2
  have real (x : ℝ) : x ^ e * F.ofSq (x ^ 2) = (x ^ e * f (x ^ 2) : ℝ) := by simp [hf]
  refine ⟨⟨fun z => z ^ e * F.ofSq (z ^ 2), by fun_prop, real, fun z hz =>
    key hz (by simp [sq_nonneg]) (pow_le_pow_right₀ (by simp) (by simp))⟩, fun x h₁ h₂ => ?_⟩
  --> x : ℝ;  h₁ : 1 ≤ x;  h₂ : R ≤ x
  --> ⊢ x ^ 4 * ‖x ^ e * f (x ^ 2)‖ ≤ 3125 * F.height (1 / 2) * rexp (Y + 2 * F.width ^ 2 + (Y ^ 2 - ↑1 * R ^ 2 / 8) / F.width ^ 2)
  rw [← Complex.norm_real, ← real]
  --> ⊢ x ^ 4 * ‖↑x ^ e * F.ofSq (↑x ^ 2)‖ ≤ …
  exact key (by simpa) (by simpa using pow_le_pow_left₀ hR h₂ 2)
    (pow_le_pow_left₀ (by positivity) (by simp [abs_of_nonneg (hR.trans h₂)]) 4)

/-- Spherical Bessel functions fall like `1 / x`, with a constant that is near 1 beyond `n²`. -/
theorem abs_mul_bessel_le (hR : 0 < R) (hx : R ≤ x) (n : ℕ) :
    |x * bessel n x| ≤ exp (n ^ 2 / R) := by
  have step {y a : ℝ} (h : |x * y| ≤ a) : |y| ≤ a / R :=
    (le_div_iff₀' hR).2 (le_trans (by rw [abs_mul]; gcongr; exact hx.trans (le_abs_self x)) h)
  have zero : |x * bessel 0 x| ≤ 1 := mul_bessel_zero x ▸ abs_sin_le_one x
  induction n using Nat.twoStepInduction with
  --> ⊢ |x * bessel 0 x| ≤ rexp (↑0 ^ 2 / R)
  | zero => simpa using zero
  | one =>
    --> ⊢ |x * bessel 1 x| ≤ rexp (↑1 ^ 2 / R)
    rw [mul_bessel_one, Nat.cast_one, one_pow]
    --> ⊢ |bessel 0 x - cos x| ≤ rexp (1 / R)
    exact (abs_sub ..).trans ((add_le_add (step zero) (abs_cos_le_one x)).trans (add_one_le_exp _))
  | more n h₀ h₁ =>
    --> h₀ : |x * bessel n x| ≤ rexp (↑n ^ 2 / R);  h₁ : |x * bessel (n + 1) x| ≤ rexp (↑(n + 1) ^ 2 / R)
    --> ⊢ |x * bessel (n + 2) x| ≤ rexp (↑(n + 2) ^ 2 / R)
    have e : ((n + 2 : ℕ) : ℝ) ^ 2 / R = (n + 1 : ℕ) ^ 2 / R + (2 * n + 3) / R := by push_cast; /-> ⊢ (↑n + 2) ^ 2 / R = (↑n + 1) ^ 2 / R + (2 * ↑n + 3) / R -/ ring
    have mono : exp (n ^ 2 / R) ≤ exp ((n + 1 : ℕ) ^ 2 / R) := by gcongr; /-> ⊢ n ≤ n + 1 -/ omega
    rw [eq_sub_of_add_eq' ((mul_add ..).symm.trans (bessel_recurrence n x)), e, exp_add]
    --> ⊢ |(2 * ↑n + 3) * bessel (n + 1) x - x * bessel n x| ≤ rexp (↑(n + 1) ^ 2 / R) * rexp ((2 * ↑n + 3) / R)
    refine (abs_sub ..).trans ?_
    --> ⊢ |(2 * ↑n + 3) * bessel (n + 1) x| + |x * bessel n x| ≤ rexp (↑(n + 1) ^ 2 / R) * rexp ((2 * ↑n + 3) / R)
    rw [abs_mul, abs_of_nonneg (by positivity)]
    --> ⊢ (2 * ↑n + 3) * |bessel (n + 1) x| + |x * bessel n x| ≤ rexp (↑(n + 1) ^ 2 / R) * rexp ((2 * ↑n + 3) / R)
    linear_combination (2 * n + 3) * step h₁ + h₀ + mono +
      exp ((n + 1 : ℕ) ^ 2 / R) * add_one_le_exp ((2 * n + 3) / R)

/-- The square root of the bounds for the square of a ripple, in the strip (`i = 0`) and beyond `R`
(`i = 1`). -/
noncomputable def rippleBound (kF : Fermi) (Y R : ℝ) (n i : ℕ) : ℝ :=
  √(2 * (2 * n + 3) / π) * if i = 0 then 2 * exp Y else exp ((n + 1 : ℕ) ^ 2 / (kF * R)) / √kF

/-- The product of two ripples is tame. -/
theorem tame_ripples (pos : (0 : ℝ) < kF) (hR : 0 < R) (n k : ℕ) :
    Tame Y R (fun i => rippleBound kF Y R n i * rippleBound kF Y R k i)
      fun r => seaRadial kF n r * seaRadial kF k r := by
  let g (n : ℕ) (z : ℂ) := √(2 * (2 * n + 3) / π) * (z ^ n * cbesselRed (n + 1) z)
  have near (n) {z : ℂ} (hz : |z.im| ≤ Y) : (1 + ‖z‖) * ‖g n z‖ ≤ rippleBound kF Y R n 0 := by
    have h (n) := (norm_cbessel_le n z).trans (exp_le_exp.2 hz)
    --> h : ∀ (n : ℕ), ‖cbessel n z‖ ≤ rexp Y
    have e : cbessel n z + cbessel (n + 2) z =
        (2 * n + 3 : ℕ) * (z ^ n * cbesselRed (n + 1) z) := by
      push_cast [cbessel, cbesselRed_recurrence n]; /-> ⊢ z ^ n * ((2 * ↑n + 3) * cbesselRed (n + 1) z - z ^ 2 * cbesselRed (n + 2) z) + z ^ (n + 2) * cbesselRed (n + 2) z = (2 * ↑n + 3) * (z ^ n * cbesselRed (n + 1) z) -/ ring
    have h₁ := norm_add_le_of_le (h n) (h (n + 2))
    --> h₁ : ‖cbessel n z + cbessel (n + 2) z‖ ≤ rexp Y + rexp Y
    have h₂ := h (n + 1)
    --> h₂ : ‖cbessel (n + 1) z‖ ≤ rexp Y
    rw [e, norm_mul, Complex.norm_natCast] at h₁
    --> h₁ : ↑(2 * n + 3) * ‖z ^ n * cbesselRed (n + 1) z‖ ≤ rexp Y + rexp Y
    rw [cbessel, pow_succ', mul_assoc, norm_mul] at h₂
    --> h₂ : ‖z‖ * ‖z ^ n * cbesselRed (n + 1) z‖ ≤ rexp Y
    rw [norm_mul, Complex.norm_of_nonneg (sqrt_nonneg _), mul_left_comm, rippleBound,
      ite_eq_left rfl]
    --> ⊢ √(2 * (2 * ↑n + 3) / π) * ((1 + ‖z‖) * ‖z ^ n * cbesselRed (n + 1) z‖) ≤ √(2 * (2 * ↑n + 3) / π) * (2 * rexp Y)
    gcongr _ * ?_
    --> ⊢ (1 + ‖z‖) * ‖z ^ n * cbesselRed (n + 1) z‖ ≤ 2 * rexp Y
    push_cast at h₁
    --> h₁ : (2 * ↑n + 3) * ‖z ^ n * cbesselRed (n + 1) z‖ ≤ rexp Y + rexp Y
    linear_combination h₁ / 2 + h₂ + (n + 1 / 2) * norm_nonneg (z ^ n * cbesselRed (n + 1) z)
  -- Within the strip, a dilation only helps.
  replace near (n) {z : ℂ} (hz : |z.im| ≤ Y) :
      (1 + ‖z‖) * ‖kF.root * g n (kF * z)‖ ≤ rippleBound kF Y R n 0 := by
    refine (near n (z := kF * z)
      (by grw [Complex.im_ofReal_mul, abs_mul, abs_of_pos pos, kF.le_one, one_mul, hz])).trans' ?_
    --> ⊢ (1 + ‖z‖) * ‖↑kF.root * g n (↑↑kF * z)‖ ≤ (1 + ‖↑↑kF * z‖) * ‖g n (↑↑kF * z)‖
    rw [norm_mul, norm_mul _ z, kF.root_eq, Complex.norm_of_nonneg (by positivity),
      Complex.norm_of_nonneg pos.le, ← mul_assoc]
    --> ⊢ (1 + ‖z‖) * (↑kF * √↑kF) * ‖g n (↑↑kF * z)‖ ≤ (1 + ↑kF * ‖z‖) * ‖g n (↑↑kF * z)‖
    gcongr ?_ * _
    --> ⊢ (1 + ‖z‖) * (↑kF * √↑kF) ≤ 1 + ↑kF * ‖z‖
    grw [sqrt_le_one.2 kF.le_one]
    --> ⊢ (1 + ‖z‖) * (↑kF * 1) ≤ 1 + ↑kF * ‖z‖
    linarith [kF.le_one]
  have far (n) {x} (hx : R ≤ x) : x ^ 2 * ‖seaRadial kF n x‖ ≤ rippleBound kF Y R n 1 := by
    grw [rippleBound, ite_eq_right one_ne_zero,
      ← abs_mul_bessel_le (x := kF * x) (mul_pos pos hR) (by gcongr)]
    --> ⊢ x ^ 2 * ‖seaRadial kF n x‖ ≤ √(2 * (2 * ↑n + 3) / π) * (|↑kF * x * bessel (n + 1) (↑kF * x)| / √↑kF)
    simp only [seaRadial_eq_pow, bessel, norm_eq_abs, abs_mul, abs_pow, abs_of_pos (hR.trans_le hx),
      abs_of_nonneg (sqrt_nonneg _), abs_of_pos pos, kF.root_eq]
    --> ⊢ x ^ 2 * (↑kF * √↑kF * (√(2 * (2 * ↑n + 3) / π) * ((↑kF * x) ^ n * |besselRed (n + 1) (↑kF * x)|))) ≤ √(2 * (2 * ↑n + 3) / π) * (↑kF * x * ((↑kF * x) ^ (n + 1) * |besselRed (n + 1) (↑kF * x)|) / √↑kF)
    nth_rw 1 [← div_sqrt]
    --> ⊢ x ^ 2 * (↑kF * (↑kF / √↑kF) * …) ≤ …
    exact le_of_eq (by ring)
  refine ⟨⟨fun z => kF.root * g n (kF * z) * (kF.root * g k (kF * z)), by fun_prop, fun x => ?_,
      fun z hz => mul_le_mul_of_le (near n hz) (near k hz) ?_⟩,
    fun x _ hx => mul_le_mul_of_le (far n hx) (far k hx) ?_⟩
  --> x : ℝ
  --> ⊢ (fun z => ↑kF.root * g n (↑↑kF * z) * (↑kF.root * g k (↑↑kF * z))) ↑x = ↑(seaRadial kF n x * seaRadial kF k x)
  · simp only [g, seaRadial_eq_pow, Complex.ofReal_mul, Complex.ofReal_pow, ofReal_besselRed]
  --> z : ℂ;  hz : |z.im| ≤ Y
  --> ⊢ (1 + ‖z‖) ^ 2 * ‖(fun z => ↑kF.root * g n (↑↑kF * z) * (↑kF.root * g k (↑↑kF * z))) z‖ ≤ (1 + ‖z‖) * ‖↑kF.root * g n (↑↑kF * z)‖ * ((1 + ‖z‖) * ‖↑kF.root * g k (↑↑kF * z)‖)
  all_goals rw [norm_mul]; exact le_of_eq (by ring)

theorem seaRadial_neg (n : ℕ) (r : ℝ) : seaRadial kF n (-r) = (-1) ^ n * seaRadial kF n r := by
  have even (r) : besselRed (n + 1) (-r) = besselRed (n + 1) r :=
    Complex.ofReal_injective (by simp only [ofReal_besselRed, Complex.ofReal_neg, cbesselRed_neg])
  rw [seaRadial_eq_pow, seaRadial_eq_pow, mul_neg, even, neg_pow]
  ring

/-! ### Propagating the errors -/

/-- `x` and `y` are at most `a`, and agree to seventy digits on that scale. -/
structure Agree (a x y : ℝ) : Prop where
  left : |x| ≤ a
  right : |y| ≤ a
  sub_le : |x - y| ≤ 1e-70 * a

namespace Agree

theorem of_abs_le (h : |x| ≤ a) : Agree a x x :=
  ⟨h, h, by rw [sub_self, abs_zero]; /-> ⊢ 0 ≤ 1e-70 * a -/ linarith [abs_nonneg x]⟩

theorem mono (h : Agree a x y) (hab : a ≤ b := by norm_num) : Agree b x y :=
  ⟨h.1.trans hab, h.2.trans hab, by linarith [h.3]⟩

theorem abs_sub_le (h : Agree a x y) (ha : a ≤ 1e40 := by norm_num) : |x - y| ≤ 1e-30 := by
  linarith [h.3]

theorem le (h : Agree a x y) (ha : a ≤ 1e40 := by norm_num) : x ≤ y + 1e-30 := by
  linarith [le_of_abs_le h.3]

theorem neg (h : Agree a x y) : Agree a (-x) (-y) :=
  ⟨abs_neg x ▸ h.1, abs_neg y ▸ h.2, by rw [neg_sub_neg, abs_sub_comm]; /-> ⊢ |x - y| ≤ 1e-70 * a -/ exact h.3⟩

theorem add (h : Agree a x y) (h' : Agree b x' y') : Agree (a + b) (x + x') (y + y') :=
  have key := @norm_add_le_of_le ℝ _
  ⟨key h.1 h'.1, key h.2 h'.2, by rw [add_sub_add_comm, mul_add]; /-> ⊢ |x - y + (x' - y')| ≤ 1e-70 * a + 1e-70 * b -/ exact key h.3 h'.3⟩

theorem sub (h : Agree a x y) (h' : Agree b x' y') : Agree (a + b) (x - x') (y - y') := h.add h'.neg

theorem const_mul (h : Agree a x y) (hc : |c| ≤ b) : Agree (b * a) (c * x) (c * y) :=
  have key := @norm_mul_le_of_le ℝ _
  ⟨key hc h.1, key hc h.2, by rw [← mul_sub, mul_left_comm]; /-> ⊢ |c * (x - y)| ≤ b * (1e-70 * a) -/ exact key hc h.3⟩

theorem mul (h : Agree a x y) (h' : Agree b x' y') : Agree (2 * a * b) (x * x') (y * y') := by
  obtain ⟨h₁, -, h₂⟩ := h'.const_mul h.1
  --> h₁ : |x * x'| ≤ a * b;  h₂ : |x * x' - x * y'| ≤ 1e-70 * (a * b)
  obtain ⟨-, h₃, h₄⟩ := h.const_mul h'.2
  --> h₃ : |y' * y| ≤ b * a;  h₄ : |y' * x - y' * y| ≤ 1e-70 * (b * a)
  simp only [mul_comm y'] at h₃ h₄
  --> h₃ : |y * y'| ≤ b * a;  h₄ : |x * y' - y * y'| ≤ 1e-70 * (b * a)
  constructor <;> linarith [abs_nonneg (x * x'), _root_.abs_sub_le (x * x') (x * y') (y * y')]

/-- A term may be left out on both sides. -/
theorem ite {p : Prop} [Decidable p] (h : p → Agree a x y) (ha : 0 ≤ a := by norm_num) :
    Agree a (if p then x else 0) (if p then y else 0) := by
  split_ifs with hp
  --> hp : p  ⊢ Agree a x y
  exacts [h hp, .of_abs_le (abs_zero.trans_le ha)]

theorem sum {N : ℕ} {x y : ℕ → ℝ} (hN : N ≤ 500) (h : ∀ n < N, Agree a (x n) (y n))
    (ha : 0 ≤ a := by norm_num) : Agree (500 * a) (∑ n ∈ range N, x n) (∑ n ∈ range N, y n) := by
  refine .mono (a := N * a) ?_ (mul_le_mul_of_nonneg_right (mod_cast hN) ha)
  --> ⊢ Agree (↑N * a) (∑ n ∈ range N, x n) (∑ n ∈ range N, y n)
  induction N with
  --> hN : 0 ≤ 500;  h : ∀ n < 0, Agree a (x n) (y n)
  --> ⊢ Agree (↑0 * a) (∑ n ∈ range 0, x n) (∑ n ∈ range 0, y n)
  | zero => exact .of_abs_le (by simp)
  | succ N ih =>
    --> ih : N ≤ 500 → (∀ n < N, Agree a (x n) (y n)) → Agree (↑N * a) (∑ n ∈ range N, x n) (∑ n ∈ range N, y n)
    --> hN : N + 1 ≤ 500;  h : ∀ n < N + 1, Agree a (x n) (y n)
    --> ⊢ Agree (↑(N + 1) * a) (∑ n ∈ range (N + 1), x n) (∑ n ∈ range (N + 1), y n)
    rw [Nat.forall_lt_succ_right] at h
    --> h : (∀ m < N, Agree a (x m) (y m)) ∧ Agree a (x N) (y N)
    simpa only [sum_range_succ, Nat.cast_succ, add_one_mul] using (ih (by omega) h.1).add h.2

theorem sum_filter {N : ℕ} {x y : ℕ → ℝ} {p : ℕ → Prop} [DecidablePred p] (hN : N ≤ 500)
    (h : ∀ n < N, p n → Agree a (x n) (y n)) (ha : 0 ≤ a := by norm_num) :
    Agree (500 * a) (∑ n ∈ range N with p n, x n) (∑ n ∈ range N, if p n then y n else 0) :=
  Finset.sum_filter p x ▸ sum hN (fun n hn => ite (h n hn) ha) ha

end Agree

end Jellium.TwoSided.Kinetic

end Jellium.Upper.TwoSided.Kinetic.Tame

section Jellium.Upper.TwoSided.Kinetic.Accuracy

/-!
# The sums of `Spheres.py` agree with the integrals of `RadialField.lean`

Each radial matrix element errs by at most `1e-70`. We follow each formula with `Agree`, whose scale
stays below `1e40`, and so every result is within `1e-30`. At the end, `HasSpheres.normLe_misfit`
lets series `9 + c` stand for the `escapedDensity` of sea `c`.
-/

open MeasureTheory Finset Real Numerics Jellium.Math Jellium.Growth
open Jellium.Kick (Fermi fermiProj seaRadial seaRadial_eq_pow)
open scoped Shortcuts

namespace Jellium.TwoSided.Kinetic

/-- The assertions of `Spheres.py`. -/
structure SphereChecks : Prop where
  step : 0 < up_orb_step
  strip : 0 < up_orb_strip
  reach : 1 ≤ up_orb_reach
  count : 9 + up_spins ≤ up_series_count
  degrees : ∀ c < up_spins, 0 < up_orb_degrees c ∧ up_orb_degrees c ≤ 500
  /-- The midpoint rule is accurate for the powers of the forces. -/
  powers : ∀ t < 3, ∀ j < 4,
    up_orb_error (up_force_bound t 0 ^ (j + 1)) (up_force_bound t 1 ^ (j + 1)) ≤ 1e-70
  /-- So it is for their matrices. -/
  moments : ∀ c < up_spins, ∀ t < 3, ∀ j < 4, ∀ n < up_orb_degrees c, ∀ k < up_orb_degrees c,
    |up_force_matrix c t (j + 1) n k| ≤ 999 ∧
    up_orb_error (up_force_bound t 0 ^ (j + 1) * up_ripples_bound c n k 0)
      (up_force_bound t 1 ^ (j + 1) * up_ripples_bound c n k 1) ≤ 1e-70
  sizes : ∀ i < up_orb_nodes,
    |up_force_at 2 i| ≤ 1000 ∧ ∀ c < up_spins, ∀ n < up_orb_degrees c, |up_ripple c n i| ≤ 1

/-- The `SphereChecks` apply to sea number `c`, which isn't empty. -/
structure HasSpheres (c : ℕ) : Prop extends SphereChecks where
  lt : c < up_spins

variable {kF : Fermi} {c t j l n k N : ℕ} {α a : ℝ} {A B : ℕ → ℝ} {f g : ℝ → ℝ}

theorem up_force_neg (t : ℕ) (r : ℝ) : up_force t (-r) = -up_force t r := by
  simp only [up_force, neg_sq]; /-> ⊢ (if t < 2 then 2 else 0) * (-r * up_derived_at 1 t (r ^ 2)) + 4 * (-r * up_derived_at 1 4 (r ^ 2)) = -((if t < 2 then 2 else 0) * (r * up_derived_at 1 t (r ^ 2)) + 4 * (r * up_derived_at 1 4 (r ^ 2))) -/ ring

theorem force_ripples_neg (h : (j + n + k) % 2 = 0) (r : ℝ) :
    up_force t (-r) ^ j * (seaRadial kF n (-r) * seaRadial kF k (-r)) =
      up_force t r ^ j * (seaRadial kF n r * seaRadial kF k r) := by
  rw [up_force_neg, seaRadial_neg, seaRadial_neg, neg_pow]
  --> ⊢ (-1) ^ j * up_force t r ^ j * ((-1) ^ n * seaRadial kF n r * ((-1) ^ k * seaRadial kF k r)) = …
  linear_combination up_force t r ^ j * (seaRadial kF n r * seaRadial kF k r) *
    (Nat.even_iff.2 h).neg_one_pow (α := ℝ)

/-- The coefficient of `f ^ j` and two ripples in `escapedDensity`. -/
noncomputable def escapeCoeff (kF : Fermi) (f : ℝ → ℝ) (N j n k : ℕ) : ℝ :=
  ∑ l ∈ range N with l ≤ n ∧ (l + n) % 2 = 0, (2 * l + 1) *
    if j = 0 then if l ≤ k ∧ (l + k) % 2 = 0 then -bounceEntry kF f N 0 2 l n k else 0
    else if j = 1 then if l ≤ k + 1 ∧ (l + k) % 2 = 1 then hop kF f 2 l n k else 0
    else if k = n then -1 else 0

/-- The weight that the force scatters out of the low holes is, at each radius, a quadratic form in
their radial functions. -/
theorem escapedDensity_eq (r : ℝ) :
    escapedDensity kF f N r =
      1 / (4 * π) * ∑ j ∈ range 3, ∑ n ∈ range N, ∑ k ∈ range N,
        escapeCoeff kF f N j n k * (f r ^ j * (seaRadial kF n r * seaRadial kF k r)) := by
  refine congrArg (1 / (4 * π) * ·) ?_
  --> ⊢ (labelSum N fun l n => escapedWave kF f N l n r * seaRadial kF n r) = …
  simp only [labelSum, mul_sum]
  --> ⊢ ∑ x ∈ range N, ∑ i ∈ degrees N x, (2 * ↑x + 1) * (escapedWave kF f N x i r * seaRadial kF i r) = …
  rw [sum_comm (s := range 3),
    sum_comm' (t' := range N) (s' := fun n => {l ∈ range N | l ≤ n ∧ (l + n) % 2 = 0})
      (by simp [degrees]; /-> ⊢ ∀ (x y : ℕ), x < N ∧ y < N ∧ x ≤ y ∧ (x + y) % 2 = 0 ↔ (x < N ∧ x ≤ y ∧ (x + y) % 2 = 0) ∧ y < N -/ omega)]
  --> ⊢ ∑ y ∈ range N, ∑ x ∈ range N with x ≤ y ∧ (x + y) % 2 = 0, (2 * ↑x + 1) * (escapedWave kF f N x y r * seaRadial kF y r) = ∑ y ∈ range N, ∑ x ∈ range 3, ∑ k ∈ range N, escapeCoeff kF f N x y k * (f r ^ x * (seaRadial kF y r * seaRadial kF k r))
  refine sum_congr rfl fun n hn => ?_
  --> n : ℕ;  hn : n ∈ range N
  --> ⊢ ∑ x ∈ range N with x ≤ n ∧ (x + n) % 2 = 0, (2 * ↑x + 1) * (escapedWave kF f N x n r * seaRadial kF n r) = ∑ x ∈ range 3, ∑ k ∈ range N, escapeCoeff kF f N x n k * (f r ^ x * (seaRadial kF n r * seaRadial kF k r))
  simp only [escapeCoeff, sum_mul, sum_comm (s := range _) (t := filter _ _)]
  --> ⊢ … = ∑ y ∈ range N with y ≤ n ∧ (y + n) % 2 = 0, ∑ x ∈ range 3, ∑ x_1 ∈ range N, ((2 * ↑y + 1) * if x = 0 then if y ≤ x_1 ∧ (y + x_1) % 2 = 0 then -bounceEntry kF f N 0 2 y n x_1 else 0 else if x = 1 then if y ≤ x_1 + 1 ∧ (y + x_1) % 2 = 1 then hop kF f 2 y n x_1 else 0 else if x_1 = n then -1 else 0) * (f r ^ x * (seaRadial kF n r * seaRadial kF x_1 r))
  refine sum_congr rfl fun l _ => ?_
  --> l : ℕ;  x✝ : l ∈ {l ∈ range N | l ≤ n ∧ (l + n) % 2 = 0}
  --> ⊢ (2 * ↑l + 1) * (escapedWave kF f N l n r * seaRadial kF n r) = ∑ x ∈ range 3, ∑ x_1 ∈ range N, ((2 * ↑l + 1) * if x = 0 then if l ≤ x_1 ∧ (l + x_1) % 2 = 0 then -bounceEntry kF f N 0 2 l n x_1 else 0 else if x = 1 then if l ≤ x_1 + 1 ∧ (l + x_1) % 2 = 1 then hop kF f 2 l n x_1 else 0 else if x_1 = n then -1 else 0) * …
  simp only [mul_assoc, mul_left_comm _ (f r ^ _), mul_left_comm (ite ..) (seaRadial kF n r),
    ← mul_sum]
  --> ⊢ … = ∑ x ∈ range 3, f r ^ x * ((2 * ↑l + 1) * (seaRadial kF n r * ∑ i ∈ range N, (if x = 0 then if l ≤ i ∧ (l + i) % 2 = 0 then -bounceEntry kF f N 0 2 l n i else 0 else if x = 1 then if l ≤ i + 1 ∧ (l + i) % 2 = 1 then hop kF f 2 l n i else 0 else if i = n then -1 else 0) * seaRadial kF i r))
  simp only [sum_range_succ, sum_range_zero, Nat.reduceEqDiff, ite_true, ite_false, ite_zero_mul,
    sum_ite_eq', ite_eq_left hn]
  --> ⊢ … = 0 + f r ^ 0 * ((2 * ↑l + 1) * (seaRadial kF n r * ∑ x ∈ range N, if l ≤ x ∧ (l + x) % 2 = 0 then -bounceEntry kF f N 0 2 l n x * seaRadial kF x r else 0)) + f r ^ 1 * ((2 * ↑l + 1) * (seaRadial kF n r * ∑ x ∈ range N, if l ≤ x + 1 ∧ (l + x) % 2 = 1 then hop kF f 2 l n x * seaRadial kF x r else 0)) + f r ^ 2 * ((2 * ↑l + 1) * (seaRadial kF n r * (-1 * seaRadial kF n r)))
  simp only [← sum_filter, neg_mul, sum_neg_distrib, escapedWave, degrees, hopDegrees]
  ring

theorem escapedDensity_neg (r : ℝ) :
    escapedDensity kF (up_force t) N (-r) = escapedDensity kF (up_force t) N r := by
  simp only [escapedDensity_eq]
  --> ⊢ 1 / (4 * π) * ∑ j ∈ range 3, ∑ n ∈ range N, ∑ k ∈ range N, escapeCoeff kF (up_force t) N j n k * (up_force t (-r) ^ j * (seaRadial kF n (-r) * seaRadial kF k (-r))) = 1 / (4 * π) * ∑ j ∈ range 3, ∑ n ∈ range N, ∑ k ∈ range N, escapeCoeff kF (up_force t) N j n k * (up_force t r ^ j * (seaRadial kF n r * seaRadial kF k r))
  refine congrArg _ (sum_congr rfl fun j hj => sum_congr rfl fun n _ => sum_congr rfl fun k _ =>
    mul_eq_mul_left_iff.2 ((em _).imp (force_ripples_neg · r) fun h => sum_eq_zero fun l hl => ?_))
  --> j : ℕ;  hj : j ∈ range 3;  n : ℕ;  x✝¹ : n ∈ range N;  k : ℕ;  x✝ : k ∈ range N
  --> h : ¬(j + n + k) % 2 = 0;  l : ℕ;  hl : l ∈ {l ∈ range N | l ≤ n ∧ (l + n) % 2 = 0}
  --> ⊢ ((2 * ↑l + 1) * if j = 0 then if l ≤ k ∧ (l + k) % 2 = 0 then -bounceEntry kF (up_force t) N 0 2 l n k else 0 else if j = 1 then if l ≤ k + 1 ∧ (l + k) % 2 = 1 then hop kF (up_force t) 2 l n k else 0 else if k = n then -1 else 0) = 0
  have := (mem_filter.1 hl).2.2
  --> this : (l + n) % 2 = 0
  rw [mem_range] at hj
  --> hj : j < 3
  split_ifs <;> first | omega | exact mul_zero _

namespace SphereChecks

variable (H : SphereChecks)
include H

theorem reach_pos : 0 < up_orb_reach := one_pos.trans_le H.reach

theorem midpoint (hf : Tame up_orb_strip up_orb_reach A f) (hg : Tame up_orb_strip up_orb_reach B g)
    (he : ∀ x, f (-x) * g (-x) = f x * g x) :
    |(∫ r in .Ioi 0, r ^ 2 * (f r * g r)) -
        ∑ i ∈ range up_orb_nodes,
          up_orb_step * up_orb_node i ^ 2 * (f (up_orb_node i) * g (up_orb_node i))| ≤
      up_orb_error (A 0 * B 0) (A 1 * B 1) := by
  have h := hf.midpoint hg H.strip H.step H.reach he
  --> h : |(∫ (r : ℝ) in Set.Ioi 0, r ^ 2 * (f r * g r)) - ∑ i ∈ range up_orb_nodes, up_orb_step * midNode up_orb_step i ^ 2 * (f (midNode up_orb_step i) * g (midNode up_orb_step i))| ≤ A 0 * B 0 * π * geomTail (2 * π * up_orb_strip / up_orb_step) 1 + A 1 * B 1 / (up_orb_step * ↑up_orb_nodes) ^ 5
  rwa [geomTail, pow_one] at h

variable (hS : SeriesChecks)
include hS

theorem width_pos (s : ℕ) (hs : s < 9 + up_spins := by omega) : 0 < up_series_width s :=
  hS.2 s (hs.trans_le H.count)

theorem tame_derived (o s : ℕ) (h : o ≤ 1 ∧ s < 9 + up_spins := by omega) :
    Tame up_orb_strip up_orb_reach
      (up_orb_series_bound o s) fun r => r ^ o * up_derived_at o s (r ^ 2) :=
  (congrArg (Tame _ _ · _) (funext fun _ => by
    --> ⊢ 3125 * (derived o s).height (1 / 2) * rexp (up_orb_strip + 2 * (derived o s).width ^ 2 + (up_orb_strip ^ 2 - ↑x✝ * up_orb_reach ^ 2 / 8) / (derived o s).width ^ 2) = up_orb_series_bound o s x✝
    norm_num [up_orb_series_bound, Radial.height, derived, mul_assoc])).mp
    (tame_series (derived o s)
      (H.width_pos hS s) H.strip.le H.reach_pos.le h.1 (up_derived_at_eq o s))

/-- The forces are analytic and decay. -/
theorem tame_force (ht : t < 3) :
    Tame up_orb_strip up_orb_reach (up_force_bound t) (up_force t) := by
  have h₁ := H.tame_derived hS 1 t
  --> h₁ : Tame up_orb_strip up_orb_reach (up_orb_series_bound 1 t) fun r => r ^ 1 * up_derived_at 1 t (r ^ 2)
  have h₂ := H.tame_derived hS 1 4
  --> h₂ : Tame up_orb_strip up_orb_reach (up_orb_series_bound 1 4) fun r => r ^ 1 * up_derived_at 1 4 (r ^ 2)
  simp only [pow_one] at h₁ h₂
  --> h₁ : Tame up_orb_strip up_orb_reach (up_orb_series_bound 1 t) fun r => r * up_derived_at 1 t (r ^ 2)
  --> h₂ : Tame up_orb_strip up_orb_reach (up_orb_series_bound 1 4) fun r => r * up_derived_at 1 4 (r ^ 2)
  exact (h₁.const_mul (abs_of_nonneg (by positivity)).le).add (h₂.const_mul (by norm_num))

end SphereChecks

namespace HasSpheres

variable (H : HasSpheres c)
include H

theorem neZero : NeZero (fermi c : ℝ) := .of_pos (fermi_pos H.lt)

theorem few : up_orb_degrees c ≤ 500 := (H.degrees c H.lt).2

theorem ripple_eq (n i : ℕ) : up_ripple c n i = seaRadial (fermi c) n (up_orb_node i) := by
  have h : 0 < up_orb_node i := by simpa [up_orb_node, midNode] using midNode_pos H.step i
  simp only [up_ripple, up_fermi_eq, up_bessel_eq (mul_pos (fermi_pos H.lt) h), bessel,
    seaRadial_eq_pow, pow_succ, Fermi.root_eq, sqrt_mul' _ (fermi c).nonneg]
  --> ⊢ √(2 * (2 * ↑n + 3) / π) * √↑(fermi c) * ((↑(fermi c) * up_orb_node i) ^ n * (↑(fermi c) * up_orb_node i) * besselRed (n + 1) (↑(fermi c) * up_orb_node i)) / up_orb_node i = ↑(fermi c) * √↑(fermi c) * (√(2 * (2 * ↑n + 3) / π) * ((↑(fermi c) * up_orb_node i) ^ n * besselRed (n + 1) (↑(fermi c) * up_orb_node i)))
  field

theorem tame_ripples (n k : ℕ) :
    Tame up_orb_strip up_orb_reach (up_ripples_bound c n k)
      fun r => seaRadial (fermi c) n r * seaRadial (fermi c) k r :=
  (congrArg (Tame _ _ · _)
    (funext fun _ => by simp [up_ripples_bound, up_ripple_bound, rippleBound, up_fermi_eq])).mp
    (Kinetic.tame_ripples (fermi_pos H.lt) H.reach_pos n k)

theorem agree_degeneracy {x y : ℝ} (hl : l < up_orb_degrees c) (h : Agree a x y) :
    Agree (1000 * a) ((2 * l + 1) * x) ((2 * l + 1 : ℕ) * y) := by
  have := H.few
  --> this : up_orb_degrees c ≤ 500
  push_cast
  --> ⊢ Agree (1000 * a) ((2 * ↑l + 1) * x) ((2 * ↑l + 1) * y)
  exact h.const_mul (by norm_cast; /-> ⊢ 2 * l + 1 ≤ 1000 -/ omega)

/-- The accuracy of a sum over the holes. -/
theorem agree_labelSum {x y : ℕ → ℕ → ℝ}
    (h : ∀ l, ∀ n < up_orb_degrees c, (l + n) % 2 = 0 → Agree a (x l n) (y l n))
    (ha : 0 ≤ a := by norm_num) :
    Agree (500 * (1000 * (500 * a))) (labelSum (up_orb_degrees c) x)
      (∑ l ∈ range (up_orb_degrees c), (2 * l + 1 : ℕ) *
        ∑ n ∈ range (up_orb_degrees c), if l ≤ n ∧ (l + n) % 2 = 0 then y l n else 0) :=
  .sum H.few (fun l hl => H.agree_degeneracy hl (.sum_filter H.few (fun n hn e => h l n hn e.2) ha))
    (by positivity)

variable (hS : SeriesChecks)
include hS

section Fields

variable (ht : t < 3)
include ht

/-- The midpoint rule gives the matrix of a power of the force between two radial functions. The
condition on the parity makes the integrand even. -/
theorem agree_radialMatrix (j n k : ℕ)
    (h : j < 4 ∧ n < up_orb_degrees c ∧ k < up_orb_degrees c ∧ (j + 1 + n + k) % 2 = 0 := by
      omega) :
    Agree 1000 (radialMatrix (fermi c) (up_force t) (j + 1) n k)
      (up_force_matrix c t (j + 1) n k) := by
  obtain ⟨hj, hn, hk, even⟩ := h
  --> hj : j < 4;  hn : n < up_orb_degrees c;  hk : k < up_orb_degrees c;  even : (j + 1 + n + k) % 2 = 0
  obtain ⟨size, small⟩ := H.moments c H.lt t ht j hj n hn k hk
  --> size : |up_force_matrix c t (j + 1) n k| ≤ 999
  --> small : up_orb_error (up_force_bound t 0 ^ (j + 1) * up_ripples_bound c n k 0) (up_force_bound t 1 ^ (j + 1) * up_ripples_bound c n k 1) ≤ 1e-70
  have key : |radialMatrix (fermi c) (up_force t) (j + 1) n k - up_force_matrix c t (j + 1) n k| ≤
      1e-70 := by
    simpa only [up_force_matrix, ite_eq_left (And.intro j.succ_pos even), up_force_weight,
        up_force_at, H.ripple_eq, radialMatrix, mul_assoc] using
      (H.midpoint ((H.tame_force hS ht).pow j)
        (H.tame_ripples n k) (force_ripples_neg even)).trans small
  constructor <;> linarith [(abs_sub_abs_le_abs_sub ..).trans key]

theorem seaMass_le (hj : j < 2) :
    seaMass (fermi c) (up_force t) (j + 1) ≤ up_force_mass c t (j + 1) := by
  have tame := (H.tame_force hS ht).pow j
  --> tame : Tame up_orb_strip up_orb_reach (fun x => up_force_bound t x ^ (j + 1)) fun x => up_force t x ^ (j + 1)
  have key := H.midpoint tame tame fun x => by simp only [← mul_pow, up_force_neg, neg_mul_neg]
  --> key : |(∫ (r : ℝ) in Set.Ioi 0, r ^ 2 * (up_force t r ^ (j + 1) * up_force t r ^ (j + 1))) - ∑ i ∈ range up_orb_nodes, up_orb_step * up_orb_node i ^ 2 * (up_force t (up_orb_node i) ^ (j + 1) * up_force t (up_orb_node i) ^ (j + 1))| ≤ up_orb_error (up_force_bound t 0 ^ (j + 1) * up_force_bound t 0 ^ (j + 1)) (up_force_bound t 1 ^ (j + 1) * up_force_bound t 1 ^ (j + 1))
  simp only [seaMass, ← up_filling_eq, ← pow_add] at key ⊢
  --> key : |(∫ (r : ℝ) in Set.Ioi 0, r ^ 2 * up_force t r ^ (j + 1 + (j + 1))) - ∑ x ∈ range up_orb_nodes, up_orb_step * up_orb_node x ^ 2 * up_force t (up_orb_node x) ^ (j + 1 + (j + 1))| ≤ up_orb_error (up_force_bound t 0 ^ (j + 1 + (j + 1))) (up_force_bound t 1 ^ (j + 1 + (j + 1)))
  --> ⊢ up_filling c * (2 / (3 * π)) * ∫ (r : ℝ) in Set.Ioi 0, r ^ 2 * up_force t r ^ (j + 1 + (j + 1)) ≤ up_force_mass c t (j + 1)
  exact mul_le_mul_of_nonneg_left
    (sub_le_iff_le_add'.1 (le_of_abs_le (key.trans (H.powers t ht (j + 1 + j) (by omega)))))
    (by positivity [(up_filling_mem c).1])

/-- The checker bounds what the low holes miss of each force. -/
theorem truncates (h : IsRadialField (up_force t)) :
    Truncates (fermiProj (fermi c)) (lowHoles (fermi c) (up_orb_degrees c)) (fieldOp (up_force t))
      √(up_force_mass c t 1) (up_force_leak c t 1) (up_force_leak c t 2) := by
  have key (j) (hj : j < 2) := add_le_add (H.seaMass_le hS ht hj)
    (H.agree_labelSum fun _ n _ _ => H.agree_radialMatrix hS ht (j + 1 + j) n n).neg.le
  --> key : ∀ j < 2, (seaMass (fermi c) (up_force t) (j + 1) + -labelSum (up_orb_degrees c) fun x n => radialMatrix (fermi c) (up_force t) (j + 1 + j + 1) n n) ≤ up_force_mass c t (j + 1) + ((-∑ l ∈ range (up_orb_degrees c), ↑(2 * l + 1) * ∑ n ∈ range (up_orb_degrees c), if l ≤ n ∧ (l + n) % 2 = 0 then up_force_matrix c t (j + 1 + j + 1) n n else 0) + 1e-30)
  have := H.neZero
  --> this : NeZero ↑(fermi c)
  exact h.truncates _ (H.seaMass_le hS ht two_pos) ((key 0 two_pos).trans_eq (by ring))
    ((key 1 one_lt_two).trans_eq (by ring))

/-- The checker has the amplitude for the force to scatter a hole out and back. -/
theorem agree_hop (hα : |α| ≤ 2) (l n k : ℕ)
    (h : n < up_orb_degrees c ∧ k < up_orb_degrees c ∧ (n + k) % 2 = 1 := by omega) :
    Agree 2000 (hop (fermi c) (up_force t) α l n k) (up_hop c t α l n k) := by
  have : |hopWeight l k| ≤ 1 := by
    unfold hopWeight
    --> ⊢ |if k < l then ↑l / (2 * ↑l + 1) else 1| ≤ 1
    split_ifs
    --> h✝ : k < l  ⊢ |↑l / (2 * ↑l + 1)| ≤ 1
    · rw [abs_of_nonneg (by positivity), div_le_one (by positivity)]; norm_cast; /-> ⊢ l ≤ 2 * l + 1 -/ omega
    --> h✝ : ¬k < l  ⊢ |1| ≤ 1
    · exact abs_one.le
  push_cast [up_hop]
  --> ⊢ Agree 2000 … (α * ((if k < l then ↑l / (2 * ↑l + 1) else 1) * up_force_matrix c t 1 k n))
  exact (((H.agree_radialMatrix hS ht 0 k n).const_mul this).const_mul hα).mono

/-- The radial rule gives the matrix of `bounce`. -/
theorem agree_bounce (j : ℕ) (α : ℝ) (l n k : ℕ) (hα : |α| ≤ 2 := by norm_num)
    (h : j < 3 ∧ n < up_orb_degrees c ∧ k < up_orb_degrees c ∧ (l + n) % 2 = 0 ∧
        (j + l + k) % 2 = 0 := by omega) :
    Agree 1e10 (bounceEntry (fermi c) (up_force t) (up_orb_degrees c) j α l n k)
      (up_bounce c t j α l n k) :=
  ((Agree.sum_filter H.few fun i _ (_ : l ≤ i + 1 ∧ (l + i) % 2 = 1) =>
    (H.agree_hop hS ht hα l n i).mul (H.agree_radialMatrix hS ht j k i)).sub
    (H.agree_radialMatrix hS ht (j + 1) k n)).mono

end Fields

/-- The radial rule gives the norm of what stays in the low holes. -/
theorem agree_stayed (hα : |α| ≤ 2) (l n : ℕ) (hn : n < up_orb_degrees c) (h : (l + n) % 2 = 0) :
    Agree 1e23 (stayed (fermi c) (up_force 2) (up_orb_degrees c) α l n) (up_stayed c α l n) := by
  simp only [up_stayed, sq]
  --> ⊢ Agree 1e23 … (∑ x ∈ range (up_orb_degrees c), if l ≤ x ∧ (l + x) % 2 = 0 then up_bounce c 2 0 α l n x * up_bounce c 2 0 α l n x else 0)
  exact (Agree.sum_filter H.few fun k _ (_ : l ≤ k ∧ (l + k) % 2 = 0) =>
    have h := H.agree_bounce hS (lt_add_one 2) 0 α l n k hα; h.mul h).mono

/-- The radial rule gives the norm of what leaves the low holes. -/
theorem agree_escaped (l n : ℕ) (hn : n < up_orb_degrees c) (h : (l + n) % 2 = 0) :
    Agree 1e24 (escaped (fermi c) (up_force 2) (up_orb_degrees c) l n) (up_escaped c l n) :=
  have ht := lt_add_one 2
  (((Agree.sum_filter H.few fun k _ (_ : l ≤ k + 1 ∧ (l + k) % 2 = 1) =>
    (H.agree_hop hS ht abs_two.le l n k).mul (H.agree_bounce hS ht 1 2 l n k)).sub
    (H.agree_bounce hS ht 2 2 l n n)).sub (H.agree_stayed hS abs_two.le l n hn h)).mono

theorem agree_escapeCoeff (j : ℕ) (hn : n < up_orb_degrees c) (hk : k < up_orb_degrees c) :
    Agree 1e16 (escapeCoeff (fermi c) (up_force 2) (up_orb_degrees c) j n k)
      (up_escape_coeff c j n k) := by
  have ht := lt_add_one 2
  --> ht : 2 < 2 + 1
  refine (Agree.sum_filter H.few fun l hl _ => H.agree_degeneracy (a := 1e10) hl ?_).mono
  --> l : ℕ;  hl : l < up_orb_degrees c;  x✝ : l ≤ n ∧ (l + n) % 2 = 0  ⊢ (long)
  obtain _ | _ | j := j
  · exact .ite fun _ : l ≤ k ∧ (l + k) % 2 = 0 => (H.agree_bounce hS ht 0 2 l n k).neg
  · exact .ite fun _ : l ≤ k + 1 ∧ (l + k) % 2 = 1 => (H.agree_hop hS ht abs_two.le l n k).mono
  · exact .ite fun _ : k = n => .of_abs_le (x := -1) (by norm_num)

/-- At its nodes, the checker knows the weight that the feedback scatters out of the low holes. -/
theorem abs_escapedDensity_sub_le {i : ℕ} (hi : i < up_orb_nodes) :
    |escapedDensity (fermi c) (up_force 2) (up_orb_degrees c) (up_orb_node i) - up_escape_at c i| ≤
      1e-30 := by
  obtain ⟨hf, hr⟩ := (H.sizes i hi).imp_right (· c H.lt)
  --> hf : |up_force_at 2 i| ≤ 1000;  hr : ∀ n < up_orb_degrees c, |up_ripple c n i| ≤ 1
  have pow (j) (hj : j < 3) : |up_force_at 2 i ^ j| ≤ 1000 ^ 3 :=
    (abs_pow ..).trans_le
      (pow_le_pow_left₀ (abs_nonneg _) hf j |>.trans (pow_le_pow_right₀ (by norm_num) hj.le))
  simp only [escapedDensity_eq, ← H.ripple_eq, mul_left_comm (escapeCoeff ..), ← mul_sum]
  --> ⊢ |1 / (4 * π) * ∑ x ∈ range 3, up_force 2 (up_orb_node i) ^ x * ∑ i_1 ∈ range (up_orb_degrees c), up_ripple c i_1 i * ∑ i_2 ∈ range (up_orb_degrees c), escapeCoeff (fermi c) (up_force 2) (up_orb_degrees c) x i_1 i_2 * up_ripple c i_2 i - up_escape_at c i| ≤ 1e-30
  exact ((Agree.sum (by norm_num) fun j hj => (Agree.sum H.few fun n hn =>
    (Agree.sum H.few fun k hk =>
      (H.agree_escapeCoeff hS j hn hk).mul (.of_abs_le (hr k hk))).const_mul (hr n hn)).const_mul
    (pow j hj)).const_mul (b := 1) (by
      --> ⊢ |1 / (4 * π)| ≤ 1
      rw [abs_of_pos (by positivity), div_le_one (by positivity)]; linarith [two_le_pi])).abs_sub_le

/-- Series `9 + c` is close to the density that escapes. -/
theorem normLe_misfit :
    NormLe volume (fun x : Space => escapedDensity (fermi c) (up_force 2) (up_orb_degrees c) ‖x‖ -
      (series (9 + c)).eval x) (up_misfit c) := by
  have := H.lt
  --> this : c < up_spins
  let d (r) := escapedDensity (fermi c) (up_force 2) (up_orb_degrees c) r -
    up_derived_at 0 (9 + c) (r ^ 2)
  have tame : Tame up_orb_strip up_orb_reach (up_misfit_bound c) d := by
    have fit := (H.tame_derived hS 0 (9 + c)).const_mul (c := -1) (a := 1) (by simp)
    --> fit : Tame up_orb_strip up_orb_reach (fun i => 1 * up_orb_series_bound 0 (9 + c) i) fun x => -1 * (x ^ 0 * up_derived_at 0 (9 + c) (x ^ 2))
    simp only [pow_zero, one_mul, neg_mul] at fit
    --> fit : Tame up_orb_strip up_orb_reach (fun i => up_orb_series_bound 0 (9 + c) i) fun x => -up_derived_at 0 (9 + c) (x ^ 2)
    simp only [d, escapedDensity_eq, sub_eq_add_neg]
    --> ⊢ Tame up_orb_strip up_orb_reach (up_misfit_bound c) fun r => 1 / (4 * π) * ∑ j ∈ range 3, ∑ n ∈ range (up_orb_degrees c), ∑ k ∈ range (up_orb_degrees c), escapeCoeff (fermi c) (up_force 2) (up_orb_degrees c) j n k * (up_force 2 r ^ j * (seaRadial (fermi c) n r * seaRadial (fermi c) k r)) + -up_derived_at 0 (9 + c) (r ^ 2)
    refine .add (.const_mul
      (.sum fun j _ => .sum fun n hn => .sum fun k hk =>
        ((H.tame_force hS (lt_add_one 2)).pow_mul (H.tame_ripples n k) j).const_mul ?_)
      (abs_of_pos (by positivity)).le) fit
    --> j : ℕ;  x✝ : j < 3;  n : ℕ;  hn : n < up_orb_degrees c;  k : ℕ;  hk : k < up_orb_degrees c
    --> ⊢ |escapeCoeff (fermi c) (up_force 2) (up_orb_degrees c) j n k| ≤ |up_escape_coeff c j n k| + 1e-30
    exact sub_le_iff_le_add'.1
      ((abs_sub_abs_le_abs_sub ..).trans (H.agree_escapeCoeff hS j hn hk).abs_sub_le)
  refine .congr (f := fun x => (d ‖x‖ : ℝ)) ⟨(tame.memLp H.strip.le).ofReal, sqrt_le_sqrt ?_⟩
    fun x => by simp [d, up_derived_at_norm_sq, Radial.eval, derived_zero]
  --> ⊢ ∫ (x : Space), ‖↑(d ‖x‖)‖ ^ 2 ≤ 4 * π * (∑ i ∈ range up_orb_nodes, up_orb_step * up_orb_node i ^ 2 * (|up_escape_at c i - up_derived_at 0 (9 + c) (up_orb_node i ^ 2)| + 1e-30) ^ 2 + up_orb_error (up_misfit_bound c 0 ^ 2) (up_misfit_bound c 1 ^ 2))
  have key := H.midpoint tame tame fun x => by simp only [d, escapedDensity_neg, neg_sq]
  --> key : |(∫ (r : ℝ) in Set.Ioi 0, r ^ 2 * (d r * d r)) - ∑ i ∈ range up_orb_nodes, up_orb_step * up_orb_node i ^ 2 * (d (up_orb_node i) * d (up_orb_node i))| ≤ up_orb_error (up_misfit_bound c 0 * up_misfit_bound c 0) (up_misfit_bound c 1 * up_misfit_bound c 1)
  rw [integral_radial_sq tame.continuous]
  --> ⊢ 4 * π * ∫ (r : ℝ) in Set.Ioi 0, r ^ 2 * (d r * d r) ≤ …
  simp only [← sq] at key ⊢
  --> key : |(∫ (r : ℝ) in Set.Ioi 0, r ^ 2 * d r ^ 2) - ∑ x ∈ range up_orb_nodes, up_orb_step * up_orb_node x ^ 2 * d (up_orb_node x) ^ 2| ≤ up_orb_error (up_misfit_bound c 0 ^ 2) (up_misfit_bound c 1 ^ 2)
  --> ⊢ 4 * π * ∫ (r : ℝ) in Set.Ioi 0, r ^ 2 * d r ^ 2 ≤ …
  refine mul_le_mul_of_nonneg_left ((sub_le_iff_le_add'.1 (le_of_abs_le key)).trans
    (add_le_add (sum_le_sum fun i hi => ?_) le_rfl)) (by positivity)
  --> i : ℕ;  hi : i ∈ range up_orb_nodes  ⊢ up_orb_step * up_orb_node i ^ 2 * d (up_orb_node i) ^ 2 ≤ …
  have := H.step
  --> this : 0 < up_orb_step
  rw [← sq_abs (d _), add_comm]
  --> ⊢ up_orb_step * up_orb_node i ^ 2 * |d (up_orb_node i)| ^ 2 ≤ up_orb_step * up_orb_node i ^ 2 * (1e-30 + …) ^ 2
  gcongr
  --> ⊢ |d (up_orb_node i)| ≤ 1e-30 + |up_escape_at c i - up_derived_at 0 (9 + c) (up_orb_node i ^ 2)|
  exact (abs_sub_le ..).trans (add_le_add (H.abs_escapedDensity_sub_le hS (mem_range.1 hi)) le_rfl)

end HasSpheres

end Jellium.TwoSided.Kinetic

end Jellium.Upper.TwoSided.Kinetic.Accuracy

section Jellium.Upper.TwoSided.Kinetic.Forces

/-!
# The variance of a force

In the kicked sea, it differs from its free value by a term that is linear in the amplitude of the
kick, and by a quadratic one. Both involve only the operator `bounce`. So does the effect of an
electron at the origin on the variance in the free sea.

The results are `norm_wick_sub_le` and `forceVariance_eq`.
-/

open MeasureTheory Finset Jellium.Kick Jellium.Math Jellium.Dipoles
open scoped Shortcuts InnerProductSpace

namespace Jellium.TwoSided.Kinetic

section Traces

variable {H : Type*} [NormedAddCommGroup H] [InnerProductSpace ℂ H] [CompleteSpace H]
  {P Z A B C : H →L[ℂ] H} {b W : Fin 3 → H →L[ℂ] H} {S q : ℝ}

private theorem wick_algebra {R : Type*} [Ring R] {P Z b : R} (hP : P * P = P) (hZ : P * Z = 0) :
    P * b * (b * (P + Z)) - (P * b * (P + Z)) ^ 2 =
      P * b * (1 - P) * ((1 - P) * (b * P)) - P * (b * P * b + b * P * b - b * b) * Z -
        (P * b * (1 - P) * Z) ^ 2 + (P * b * P * (P * b * Z) - P * b * Z * (P * b * P)) := by
  have h (x : R) : P * (P * x) = P * x ∧ P * (Z * x) = 0 := by simp [← mul_assoc, hP, hZ]
  simp only [sq, mul_add, add_mul, mul_sub, sub_mul, mul_assoc, mul_one, one_mul, h, hZ, mul_zero,
    sub_zero]
  abel

/-- Schwarz's inequality for the term that is quadratic in the amplitude `Z` of the kick. -/
theorem norm_sum_trace_sq_le (hW : ∀ k, IsHS (W k)) (hZ : HSLe (star Z * Z) S)
    (h : HSLe (∑ k, star (W k) * W k) q) : ‖∑ k, trace ((star (W k) * Z) ^ 2)‖ ≤ S * q := by
  have key (k) : ‖trace ((star (W k) * Z) ^ 2)‖ ≤ (trace (star Z * Z * (star (W k) * W k))).re := by
    have hV := (hW k).star.mul_left Z
    --> hV : IsHS (Z * star (W k))
    have h₁ := hV.norm_trace_mul_le hV
    --> h₁ : ‖trace (Z * star (W k) * (Z * star (W k)))‖ ≤ hsNorm (Z * star (W k)) * hsNorm (Z * star (W k))
    have h₂ := (hV.mul_right Z).trace_mul_comm (hW k).star
    --> h₂ : trace (Z * star (W k) * Z * star (W k)) = trace (star (W k) * (Z * star (W k) * Z))
    have h₃ := (hW k).trace_mul_comm (hV.mul_left (star Z))
    --> h₃ : trace (W k * (star Z * (Z * star (W k)))) = trace (star Z * (Z * star (W k)) * W k)
    have h₄ := hV.hsInner_self
    --> h₄ : hsInner (Z * star (W k)) (Z * star (W k)) = ↑(hsNorm (Z * star (W k)) ^ 2)
    simp only [hsInner, star_mul, star_star, sq, mul_assoc] at h₁ h₂ h₃ h₄ ⊢
    --> h₁ : ‖trace (Z * (star (W k) * (Z * star (W k))))‖ ≤ hsNorm (Z * star (W k)) * hsNorm (Z * star (W k))
    --> h₂ : trace (Z * (star (W k) * (Z * star (W k)))) = trace (star (W k) * (Z * (star (W k) * Z)))
    --> h₃ : trace (W k * (star Z * (Z * star (W k)))) = trace (star Z * (Z * (star (W k) * W k)))
    --> h₄ : trace (W k * (star Z * (Z * star (W k)))) = ↑(hsNorm (Z * star (W k)) * hsNorm (Z * star (W k)))
    --> ⊢ ‖trace (star (W k) * (Z * (star (W k) * Z)))‖ ≤ (trace (star Z * (Z * (star (W k) * W k)))).re
    rwa [← h₂, ← h₃, h₄]
  refine (norm_sum_le_of_le _ fun k _ => key k).trans ?_
  --> ⊢ ∑ b, (trace (star Z * Z * (star (W b) * W b))).re ≤ S * q
  rw [← Complex.re_sum,
    ← IsTraceClass.trace_sum _ fun k => hZ.1.isTraceClass_mul ((hW k).mul_left _), ← mul_sum]
  --> ⊢ (trace (star Z * Z * ∑ i, star (W i) * W i)).re ≤ S * q
  exact (Complex.re_le_norm _).trans
    ((hZ.1.norm_trace_mul_le h.1).trans (mul_le_mul hZ.2 h.2 (hsNorm_nonneg _) hZ.nonneg))

/-- Wick's variance for the density matrix `P + Z`, to first order in `Z`. -/
theorem norm_wick_sub_le (hP : IsStarProjection P) (hb : ∀ k, star (b k) = b k)
    (hs : ∀ k, IsHS (b k * P)) (hZ : IsHS Z) (hPZ : P * Z = 0) (hS : HSLe (star Z * Z) S)
    (hq : HSLe (P * bounce b 1 P * P) q) :
    ‖∑ k, (trace (P * b k * (b k * (P + Z))) - trace ((P * b k * (P + Z)) ^ 2)) -
        ((∑ k, hsNorm ((1 - P) * (b k * P)) ^ 2 : ℝ) - hsInner ((1 - P) * bounce b 2 P * P) Z)‖ ≤
      S * q := by
  have hX (k) : IsHS (P * b k) := by simpa only [star_mul, hb, hP.2.star_eq] using (hs k).star
  have hW (k) : star ((1 - P) * (b k * P)) = P * b k * (1 - P) := by
    simp only [star_mul, hb, hP.2.star_eq, hP.one_sub.2.star_eq]
  have hΛ (k) : IsTraceClass (P * (b k * P * b k + b k * P * b k - b k * b k) * Z) := by
    simpa only [mul_add, mul_sub, mul_assoc] using
      ((hX k).mul_right (P * b k + P * b k - b k)).isTraceClass_mul hZ
  -- By cyclicity of the trace, the overlap with `bounce` is the whole linear term.
  have linear : hsInner ((1 - P) * bounce b 2 P * P) Z =
      ∑ k, trace (P * (b k * P * b k + b k * P * b k - b k * b k) * Z) := by
    rw [← IsTraceClass.trace_sum _ hΛ, ← sum_mul, ← mul_sum, hsInner, star_mul, star_mul,
      star_bounce hb hP.2, hP.2.star_eq, hP.one_sub.2.star_eq, ← mul_assoc, mul_assoc _ _ Z,
      one_sub_mul, hPZ, sub_zero, bounce, Complex.ofReal_ofNat, two_smul, sum_sub_distrib,
      sum_add_distrib]
  -- So only the quadratic term is left.
  refine le_of_eq_of_le ?_
    (norm_sum_trace_sq_le (fun k => (hs k).mul_left (1 - P)) hS (hq.neg.congr ?_))
  --> ⊢ … = ‖∑ k, trace ((star ((1 - P) * (b k * P)) * Z) ^ 2)‖
  · rw [norm_sub_rev, linear, Complex.ofReal_sum, ← sum_sub_distrib, ← sum_sub_distrib]
    --> ⊢ ‖∑ x, (↑(hsNorm ((1 - P) * (b x * P)) ^ 2) - trace (P * (b x * P * b x + b x * P * b x - b x * b x) * Z) - (trace (P * b x * (b x * (P + Z))) - trace ((P * b x * (P + Z)) ^ 2)))‖ = …
    refine congrArg _ (sum_congr rfl fun k _ => ?_)
    --> k : Fin 3;  x✝ : k ∈ univ
    --> ⊢ ↑(hsNorm ((1 - P) * (b k * P)) ^ 2) - trace (P * (b k * P * b k + b k * P * b k - b k * b k) * Z) - (trace (P * b k * (b k * (P + Z))) - trace ((P * b k * (P + Z)) ^ 2)) = …
    have T (A B) := ((hX k).mul_right A).isTraceClass_mul ((hX k).mul_right B)
    --> T : ∀ (A B : H →L[ℂ] H), IsTraceClass (P * b k * A * (P * b k * B))
    have T₀ := (hX k).isTraceClass_mul (mul_add (b k) P Z ▸ (hs k).add (hZ.mul_left (b k)))
    --> T₀ : IsTraceClass (P * b k * (b k * (P + Z)))
    have T₁ := ((hX k).mul_right (1 - P)).isTraceClass_mul ((hs k).mul_left (1 - P))
    --> T₁ : IsTraceClass (P * b k * (1 - P) * ((1 - P) * (b k * P)))
    have key := congrArg trace (wick_algebra (b := b k) hP.1 hPZ)
    --> key : trace (P * b k * (b k * (P + Z)) - (P * b k * (P + Z)) ^ 2) = trace (P * b k * (1 - P) * ((1 - P) * (b k * P)) - P * (b k * P * b k + b k * P * b k - b k * b k) * Z - (P * b k * (1 - P) * Z) ^ 2 + (P * b k * P * (P * b k * Z) - P * b k * Z * (P * b k * P)))
    rw [← ((hs k).mul_left _).hsInner_self, hsInner, hW]
    --> ⊢ trace (P * b k * (1 - P) * ((1 - P) * (b k * P))) - … - … = trace ((P * b k * (1 - P) * Z) ^ 2)
    simp only [sq, mul_assoc _ (1 - P) Z] at key ⊢
    --> key : trace (P * b k * (b k * (P + Z)) - P * b k * (P + Z) * (P * b k * (P + Z))) = trace (… - P * b k * ((1 - P) * Z) * (P * b k * ((1 - P) * Z)) + …)
    --> ⊢ … - (trace (P * b k * (b k * (P + Z))) - trace (P * b k * (P + Z) * (P * b k * (P + Z)))) = trace (P * b k * ((1 - P) * Z) * (P * b k * ((1 - P) * Z)))
    rw [T₀.trace_sub (T ..), ((T₁.sub (hΛ k)).sub (T ..)).trace_add ((T ..).sub (T ..)),
      (T₁.sub (hΛ k)).trace_sub (T ..), T₁.trace_sub (hΛ k), (T ..).trace_sub (T ..)] at key
    --> key : trace (P * b k * (b k * (P + Z))) - trace (P * b k * (P + Z) * (P * b k * (P + Z))) = trace (P * b k * (1 - P) * ((1 - P) * (b k * P))) - trace (… * Z) - trace (P * b k * ((1 - P) * Z) * (P * b k * ((1 - P) * Z))) + (trace (P * b k * P * (P * b k * Z)) - trace (P * b k * Z * (P * b k * P)))
    linear_combination -key - ((hX k).mul_right P).trace_mul_comm ((hX k).mul_right Z)
  --> ⊢ -(P * bounce b 1 P * P) = ∑ k, star ((1 - P) * (b k * P)) * ((1 - P) * (b k * P))
  · simp only [hW, bounce_one, mul_neg, neg_mul, neg_neg, mul_sum, sum_mul, mul_assoc]
    --> ⊢ ∑ x, P * (b x * ((1 - P) * (b x * P))) = ∑ x, P * (b x * ((1 - P) * ((1 - P) * (b x * P))))
    simp only [← mul_assoc (1 - P) (1 - P), hP.one_sub.1.eq]

/-- The Cauchy-Schwarz inequality, for a change of one operator. -/
theorem norm_hsInner_sub_le (hA : HSLe A q) (h : HSLe (B - C) S) (hC : IsHS C) :
    ‖hsInner A B - hsInner A C‖ ≤ q * S := by
  have hB : IsHS B := sub_add_cancel B C ▸ h.1.add hC
  rw [hsInner, hsInner, ← (hA.1.star.isTraceClass_mul hB).trace_sub (hA.1.star.isTraceClass_mul hC),
    ← mul_sub]
  --> ⊢ ‖trace (star A * (B - C))‖ ≤ q * S
  exact (hA.1.norm_hsInner_le h.1).trans (mul_le_mul hA.2 h.2 (hsNorm_nonneg _) hA.nonneg)

end Traces

variable {kF : Fermi} {u f : Space → ℂ}

theorem trace_mul_of_isTransported {g : RigidMotion} {A B A' B' : Orbital →L[ℂ] Orbital}
    (h : IsTransported g A B) (h' : IsTransported g A' B') (hA : IsHS A) (hA' : IsHS A') :
    trace (B * B') = trace (A * A') := by
  rw [← (h.mul h').eq, ← mul_assoc, mul_assoc _ A',
    (hA.mul_left _).trace_mul_comm (hA'.mul_right _), hA.trace_mul_comm hA']
  --> ⊢ trace (A' * transport (AffineIsometryEquiv.symm g) * (transport g * A)) = trace (A' * A)
  exact congrArg _
    (ContinuousLinearMap.ext fun v => congrArg A' (transport_transport_symm (A v) g.symm))

/-- The variance is invariant under rigid motions. -/
theorem seaVariance_motion (g : RigidMotion)
    (hu : IsWeakKick kF u) (hf : MemLp f ⊤) (hi : Integrable f) :
    seaVariance kF (fun x => u (g.symm x)) (fun x => f (g.symm x)) = seaVariance kF u f := by
  have hP : IsTransported g (fermiProj kF) (fermiProj kF) := (fermiProj_transport · g)
  have hF : IsTransported g (mulOp f) _ := fun v => mulOp_transport v g hf
  --> hF : IsTransported g (mulOp f) (mulOp fun x => f ((AffineIsometryEquiv.symm g) x))
  have hK : IsTransported g (seaKernel kF u) (seaKernel kF fun x => u (g.symm x)) := fun v =>
    (congrArg₂ _ (hP v) (isTransported_amplitude g hu v)).trans (map_add ..).symm
  have hX : IsHS (fermiProj kF * mulOp f) := by
    simpa only [← star_mulOp hf, star_mul, star_star, star_fermiProj] using
      (isHS_mulOp_fermiProj kF (memLp_conj hf) (Complex.conjCLE.integrable_comp_iff.2 hi)).star
  have hY : IsHS (mulOp f * seaKernel kF u) := by
    rw [seaKernel, mul_add]
    --> ⊢ IsHS (mulOp f * fermiProj ↑kF + mulOp f * amplitude (↑kF) u)
    exact (isHS_mulOp_fermiProj kF hf hi).add (((hu.1.isHS kF).mul_right _).mul_left _)
  simp only [seaVariance, sq]
  rw [trace_mul_of_isTransported (hP.mul hF) (hF.mul hK) hX hY,
    trace_mul_of_isTransported
      ((hP.mul hF).mul hK) ((hP.mul hF).mul hK) (hX.mul_right _) (hX.mul_right _)]

/-- The first spherical wave is the hole at the origin. -/
theorem sphereWave_zero (kF : Fermi) [NeZero (kF : ℝ)] :
    ‖sphereWave kF 0 0 0‖ = 1 ∧
    fermiVec kF 0 = (√(fermiKernel kF 0) : ℂ) • sphereWave kF 0 0 0 := by
  have h : (⟨0, 0, 0⟩ : Σ _ : ℕ, ℕ × ℤ) ∈ labels 1 := mem_labels.2 (by simp [degrees])
  --> h : ⟨0, (0, 0)⟩ ∈ labels 1
  obtain ⟨p, hp, e⟩ := labelled_eq_zernike kF h
  --> p : ℕ;  hp : ⟨0, (0, 0)⟩.snd.1 = ⟨0, (0, 0)⟩.fst + 2 * p
  --> e : labelled kF ⟨0, (0, 0)⟩ = kF.dilate (zernike p ⟨0, (0, 0)⟩.fst ⟨0, (0, 0)⟩.snd.2)
  obtain rfl : p = 0 := by simpa using hp
  have unit : ‖sphereWave kF 0 0 0‖ = 1 := by
    rw [norm_eq_sqrt_re_inner (𝕜 := ℂ), inner_labelled kF 1 _ h _ h]
    --> ⊢ √(RCLike.re (if ⟨0, (0, 0)⟩ = ⟨0, (0, 0)⟩ then 1 else 0)) = 1
    simp
  -- The two vectors make Schwarz's inequality an equation.
  have key := inner_eq_norm_mul_iff (𝕜 := ℂ) (x := fermiVec kF 0) (y := sphereWave kF 0 0 0)
  --> key : ⟪fermiVec (↑kF) 0, sphereWave kF 0 0 0⟫_ℂ = ↑‖fermiVec (↑kF) 0‖ * ↑‖sphereWave kF 0 0 0‖ ↔ ↑‖sphereWave kF 0 0 0‖ • fermiVec (↑kF) 0 = ↑‖fermiVec (↑kF) 0‖ • sphereWave kF 0 0 0
  rw [unit, ← Real.sqrt_sq (norm_nonneg _), norm_fermiVec_sq, RCLike.ofReal_one, mul_one,
    one_smul] at key
  --> key : … = ↑√(fermiKernel (↑kF) 0) ↔ fermiVec (↑kF) 0 = ↑√(fermiKernel (↑kF) 0) • sphereWave kF 0 0 0
  refine ⟨unit, key.1 ?_⟩
  --> ⊢ ⟪fermiVec (↑kF) 0, sphereWave kF 0 0 0⟫_ℂ = ↑√(fermiKernel (↑kF) 0)
  rw [show sphereWave kF 0 0 0 = kF.dilate (zernike 0 0 0) from e, kF.inner_fermiVec_dilate,
    Fermi.stretch, smul_zero, inner_fermiVec_zernike (by rfl), fermiKernel_zero kF.nonneg]
  --> ⊢ ↑kF.root * zernikeFun 0 0 0 0 = ↑√(↑kF ^ 3 / (6 * Real.pi ^ 2))
  simp only [zernikeFun, solidY, norm_zero, besselRed_zero, Int.natAbs_zero, pow_zero, Nat.sub_self,
    gegenbauer, one_mul, mul_zero, ← Complex.ofReal_div, ← Complex.ofReal_mul, gegenbauerNorm,
    besselLead, Fermi.root]
  --> ⊢ ↑(√(↑kF ^ 3) * (√(2 * (2 * (↑0 + 2 * ↑0) + 3) / Real.pi) * (2 ^ (0 + 0 + 1) * ↑(0 + 0 + 1).factorial / ↑(2 * (0 + 0 + 1) + 1).factorial * (1 / (√(2 * ↑(Nat.factorial 0) ^ 2 * ↑(Nat.factorial 0) / ((2 * ↑0 + 2 * ↑0 + 1) * ↑(0 + 0).factorial)) * √(2 * Real.pi)))))) = ↑√(↑kF ^ 3 / (6 * Real.pi ^ 2))
  have := kF.pos
  --> this : 0 < ↑kF
  refine congrArg Complex.ofReal ((sq_eq_sq₀ (by positivity) (by positivity)).1 ?_)
  --> ⊢ … ^ 2 = (algebraMap ℝ ℝ) √(↑kF ^ 3 / (6 * Real.pi ^ 2)) ^ 2
  simp (disch := positivity) only [mul_pow, div_pow, Algebra.algebraMap_self_apply, Real.sq_sqrt]
  --> ⊢ ↑kF ^ 3 * (2 * (2 * (↑0 + 2 * ↑0) + 3) / Real.pi * ((2 ^ (0 + 0 + 1)) ^ 2 * ↑(0 + 0 + 1).factorial ^ 2 / ↑(2 * (0 + 0 + 1) + 1).factorial ^ 2 * (1 ^ 2 / (… / … * (2 * Real.pi))))) = ↑kF ^ 3 / (6 * Real.pi ^ 2)
  norm_num [Nat.factorial]
  --> ⊢ ↑kF ^ 3 * (6 / Real.pi * (1 / 9 * (Real.pi⁻¹ * (1 / 2) * (1 / 2)))) = ↑kF ^ 3 / (6 * Real.pi ^ 2)
  field

/-- `forceVariance`, in terms of operators. -/
theorem forceVariance_eq {a : Space → ℝ} (hb : MemLp (fun x => (a x : ℂ)) ⊤) (hi : Integrable a)
    (K : Bool → ℝ) (σ τ : Bool) :
    forceVariance K σ τ a = fermiKernel (K σ) 0 * hsNorm (excitation (K τ) (a ·)) ^ 2 +
      if σ = τ then
        2 * (⟪fermiVec (K τ) 0,
            (mulOp (a ·) * fermiProj (K τ) * mulOp (a ·)) (fermiVec (K τ) 0)⟫_ℂ).re -
          (⟪fermiVec (K τ) 0, (mulOp (a ·) * mulOp (a ·)) (fermiVec (K τ) 0)⟫_ℂ).re
      else 0 := by
  set P := fermiKernel (K τ)
  -- Write each of the three terms as an integral over the kernel of the sea.
  have free : hsNorm (excitation (K τ) (a ·)) ^ 2 =
      (∫ x, a x ^ 2) * P 0 - ∫ y, a y * ∫ z, a z * P (y - z) ^ 2 := by
    have := hsInner_excitation (K τ) hb hi.ofReal hb hi.ofReal
    --> this : hsInner (excitation (K τ) fun x => ↑(a x)) (excitation (K τ) fun x => ↑(a x)) = (∫ (x : Space), (starRingEnd ℂ) ↑(a x) * ↑(a x)) * ↑(fermiKernel (K τ) 0) - ∫ (x : Space), ↑(a x) * ∫ (y : Space), (starRingEnd ℂ) ↑(a y) * ↑(fermiKernel (K τ) (y - x)) ^ 2
    simp only [(isHS_excitation (K τ) hb hi.ofReal).hsInner_self, Complex.conj_ofReal,
      ← Complex.ofReal_pow, ← Complex.ofReal_mul, integral_complex_ofReal, ← Complex.ofReal_sub,
      Complex.ofReal_inj, ← sq] at this
    --> this : hsNorm (excitation (K τ) fun x => ↑(a x)) ^ 2 = (∫ (x : Space), a x ^ 2) * fermiKernel (K τ) 0 - ∫ (x : Space), a x * ∫ (x_1 : Space), a x_1 * fermiKernel (K τ) (x_1 - x) ^ 2
    simp only [this, P, fermiKernel_sub_comm]
  have once : ⟪fermiVec (K τ) 0, (mulOp (a ·) * mulOp (a ·)) (fermiVec (K τ) 0)⟫_ℂ =
      (∫ y, a y ^ 2 * P y ^ 2 : ℝ) := by
    rw [← mulOp_mul hb hb, inner_fermiVec_mulOp (K τ) 0 0 (hb.fun_mul hb),
      ← integral_complex_ofReal]
    --> ⊢ ∫ (z : Space), ↑(a z) * ↑(a z) * (↑(fermiKernel (K τ) (z - 0)) * ↑(fermiKernel (K τ) (z - 0))) = ∫ (x : Space), ↑(a x ^ 2 * P x ^ 2)
    simp only [sq, sub_zero, Complex.ofReal_mul, P]
  have twice :
      ⟪fermiVec (K τ) 0, (mulOp (a ·) * fermiProj (K τ) * mulOp (a ·)) (fermiVec (K τ) 0)⟫_ℂ =
        (∫ y, a y * ∫ z, a z * (P (y - z) * (P y * P z)) : ℝ) := by
    rw [Orbital.inner_eq, ← integral_complex_ofReal, mul_apply_eq_comp, mul_apply_eq_comp]
    --> ⊢ ∫ (x : Space), ((mulOp fun x => ↑(a x)) ((fermiProj (K τ)) ((mulOp fun x => ↑(a x)) (fermiVec (K τ) 0)))).toFun x * (starRingEnd ℂ) ((fermiVec (K τ) 0).toFun x) = ∫ (x : Space), ↑(a x * ∫ (z : Space), a z * (P (x - z) * (P x * P z)))
    refine integral_congr_ae ?_
    --> ⊢ (fun x => …) =ᵐ[volume] fun x => …
    filter_upwards [toFun_fermiVec (K τ) 0, toFun_fermiProj (K τ) (mulOp (a ·) (fermiVec (K τ) 0)),
      toFun_mulOp hb (fermiProj (K τ) (mulOp (a ·) (fermiVec (K τ) 0)))] with y h₁ h₂ h₃
    --> y : Space;  h₁ : (fermiVec (K τ) 0).toFun y = ↑(fermiKernel (K τ) (y - 0))
    --> h₂ : ((fermiProj (K τ)) ((mulOp fun x => ↑(a x)) (fermiVec (K τ) 0))).toFun y = ⟪fermiVec (K τ) y, (mulOp fun x => ↑(a x)) (fermiVec (K τ) 0)⟫_ℂ
    --> h₃ : ((mulOp fun x => ↑(a x)) ((fermiProj (K τ)) ((mulOp fun x => ↑(a x)) (fermiVec (K τ) 0)))).toFun y = ↑(a y) * ((fermiProj (K τ)) ((mulOp fun x => ↑(a x)) (fermiVec (K τ) 0))).toFun y
    --> ⊢ … y * (starRingEnd ℂ) ((fermiVec (K τ) 0).toFun y) = ↑(a y * ∫ (z : Space), a z * (P (y - z) * (P y * P z)))
    simp only [h₁, h₂, h₃, inner_fermiVec_mulOp (K τ) y 0 hb, Complex.conj_ofReal,
      Complex.ofReal_mul, ← integral_complex_ofReal, sub_zero, mul_assoc, ← integral_mul_const, P,
      fermiKernel_sub_comm (K τ) y, mul_comm (fermiKernel (K τ) y : ℂ)]
  -- That kernel is bounded, so all the integrals converge.
  have hP (x) : ‖P x‖ ≤ P 0 := abs_fermiKernel_le (K τ) x
  have := continuous_fermiKernel (K τ)
  --> this : Continuous (fermiKernel (K τ))
  have double {K : Space → Space → ℝ} {C} (hC : ∀ y z, ‖K y z‖ ≤ C) (hK : Continuous ↿K) :
      (∀ y, Integrable fun z => a z * K y z) ∧ Integrable fun y => a y * ∫ z, a z * K y z :=
    ⟨fun y => hi.mul_bdd (by fun_prop) (.of_forall (hC y)), by
      --> free : hsNorm (excitation (K✝ τ) fun x => ↑(a x)) ^ 2 = …
      --> once : ⟪fermiVec (K✝ τ) 0, … (fermiVec (K✝ τ) 0)⟫_ℂ = ↑(∫ (y : Space), a y ^ 2 * P y ^ 2)
      --> twice : ⟪fermiVec (K✝ τ) 0, ((mulOp fun x => ↑(a x)) * fermiProj (K✝ τ) * mulOp fun x => ↑(a x)) (fermiVec (K✝ τ) 0)⟫_ℂ = …
      --> this : Continuous (fermiKernel (K✝ τ));  K : Space → Space → ℝ;  C : ℝ
      --> hC : ∀ (y z : Space), ‖K y z‖ ≤ C;  hK : Continuous ↿K
      --> ⊢ Integrable (fun y => a y * ∫ (z : Space), a z * K y z) volume
      simpa only [mul_assoc, integral_const_mul] using
        ((hi.mul_prod hi).mul_bdd (g := fun p : Space × Space => K p.1 p.2) hK.aestronglyMeasurable
          (.of_forall fun _ => hC ..)).integral_prod_left⟩
  have I₁ := double (fun y z => norm_mul_le_of_le (hP (y - z)) (norm_mul_le_of_le (hP y) (hP z)))
    (by fun_prop)
  --> I₁ : (∀ (y : Space), Integrable (fun z => a z * (P (y - z) * (P y * P z))) volume) ∧ Integrable (fun y => a y * ∫ (z : Space), a z * (P (y - z) * (P y * P z))) volume
  have I₂ := double (fun y z => norm_mul_le_of_le (hP (y - z)) (hP (y - z))) (by fun_prop)
  --> I₂ : (∀ (y : Space), Integrable (fun z => a z * (P (y - z) * P (y - z))) volume) ∧ Integrable (fun y => a y * ∫ (z : Space), a z * (P (y - z) * P (y - z))) volume
  have I₃ : Integrable fun y => a y * a y := hi.mul_of_top_left hb.re
  have I₄ := I₃.mul_bdd (by fun_prop) (.of_forall fun y => norm_mul_le_of_le (hP y) (hP y))
  --> I₄ : Integrable (fun x => a x * a x * (P x * P x)) volume
  simp only [← sq] at I₂ I₃ I₄
  -- A factor `c`, which is 0 or 1, treats both relative spins at once.
  --> I₂ : (∀ (y : Space), Integrable (fun z => a z * P (y - z) ^ 2) volume) ∧ Integrable (fun y => a y * ∫ (z : Space), a z * P (y - z) ^ 2) volume
  --> I₃ : Integrable (fun y => a y ^ 2) volume;  I₄ : Integrable (fun x => a x ^ 2 * P x ^ 2) volume
  obtain ⟨c, hc⟩ : ∃ c : ℝ, ∀ x, (if σ = τ then x else 0) = c * x :=
    ⟨_, fun _ => (boole_mul ..).symm⟩
  have idem : c = c * c := by rw [← mul_one c, ← hc]; /-> ⊢ (if σ = τ then 1 else 0) = (if σ = τ then 1 else 0) * if σ = τ then 1 else 0 -/ simp
  have e (y z) : a z * (P (y - z) * (2 * (c * P y) * (c * P z) - fermiKernel (K σ) 0 * P (y - z))) =
      2 * c ^ 2 * (a z * (P (y - z) * (P y * P z))) -
        fermiKernel (K σ) 0 * (a z * P (y - z) ^ 2) := by ring
  rw [free, once, twice]
  --> ⊢ forceVariance K σ τ a = fermiKernel (K σ) 0 * ((∫ (x : Space), a x ^ 2) * P 0 - ∫ (y : Space), a y * ∫ (z : Space), a z * P (y - z) ^ 2) + if σ = τ then 2 * (↑(∫ (y : Space), a y * ∫ (z : Space), a z * (P (y - z) * (P y * P z)))).re - (↑(∫ (y : Space), a y ^ 2 * P y ^ 2)).re else 0
  simp only [forceVariance, hc, show fermiKernel (K τ) = P from rfl, e, Complex.ofReal_re,
    integral_sub ((I₁.1 _).const_mul _) ((I₂.1 _).const_mul _), integral_const_mul]
  --> ⊢ (∫ (y : Space), a y ^ 2 * (fermiKernel (K σ) 0 * P 0 - (c * P y) ^ 2)) + ∫ (y : Space), a y * (2 * c ^ 2 * ∫ (a_1 : Space), a a_1 * (P (y - a_1) * (P y * P a_1)) ∂volume - fermiKernel (K σ) 0 * ∫ (a_1 : Space), a a_1 * P (y - a_1) ^ 2 ∂volume) = … + c * ((2 * ∫ (y : Space), …) - ∫ (y : Space), a y ^ 2 * P y ^ 2)
  simp only [mul_sub, mul_pow, mul_left_comm (a _) (2 * _),
    mul_left_comm (a _) (fermiKernel (K σ) 0), mul_left_comm _ (c ^ 2)]
  --> ⊢ (∫ (y : Space), a y ^ 2 * (fermiKernel (K σ) 0 * P 0) - c ^ 2 * (a y ^ 2 * P y ^ 2)) + ∫ (y : Space), 2 * c ^ 2 * (a y * …) - fermiKernel (K σ) 0 * (a y * …) = (fermiKernel (K σ) 0 * ((∫ (x : Space), a x ^ 2) * P 0) - fermiKernel (K σ) 0 * …) + (c * … - c * ∫ (y : Space), a y ^ 2 * P y ^ 2)
  rw [integral_sub (I₁.2.const_mul _) (I₂.2.const_mul _),
    integral_sub (I₃.mul_const _) (I₄.const_mul _)]
  --> ⊢ ((∫ (a_1 : Space), a a_1 ^ 2 * (fermiKernel (K σ) 0 * P 0)) - ∫ (a_1 : Space), c ^ 2 * (a a_1 ^ 2 * P a_1 ^ 2)) + ((∫ (a_1 : Space), 2 * c ^ 2 * (a a_1 * ∫ (z : Space), a z * (P (a_1 - z) * (P a_1 * P z)))) - ∫ (a_1 : Space), fermiKernel (K σ) 0 * (a a_1 * ∫ (z : Space), a z * P (a_1 - z) ^ 2)) = …
  simp only [integral_const_mul, integral_mul_const, sq c, ← idem]
  --> ⊢ ((∫ (a_1 : Space), a a_1 ^ 2) * (fermiKernel (K σ) 0 * P 0) - c * ∫ (a_1 : Space), a a_1 ^ 2 * P a_1 ^ 2) + ((2 * c * ∫ (a_1 : Space), a a_1 * …) - fermiKernel (K σ) 0 * ∫ (a_1 : Space), a a_1 * …) = (fermiKernel (K σ) 0 * ((∫ (a_1 : Space), a a_1 ^ 2) * P 0) - …) + …
  ring

end Jellium.TwoSided.Kinetic

end Jellium.Upper.TwoSided.Kinetic.Forces

section Jellium.Upper.TwoSided.Kinetic.Static

/-!
# What the spherical calculation proves

It bounds the kinetic energy that the kick and the feedback would leave if the electrons did not
move, and it encloses the variance of the feedback in any weakly kicked sea.

These are `SphereChecks.kickedKinetic_le` and `HasSpheres.norm_seaVariance_sub_le`.
-/

open MeasureTheory Finset Real Numerics Jellium.Kick Jellium.Math Jellium.Dipoles Jellium.Growth
open scoped Shortcuts InnerProductSpace

namespace Jellium.TwoSided.Kinetic

theorem separated_force (t : ℕ) (k : Fin 3) (x : Space) :
    separated (up_force t) (· k) x =
      (if t < 2 then jet t (.axis k) (ofSpace x) else 0) + 2 * jet 4 (.axis k) (ofSpace x) := by
  obtain rfl | hx := eq_or_ne x 0
  --> ⊢ separated (up_force t) (fun x => ↑(x.ofLp k)) 0 = (if t < 2 then jet t (Op.axis k) (ofSpace 0) else 0) + 2 * jet 4 (Op.axis k) (ofSpace 0)
  · simp only [jet_ofSpace]
    --> ⊢ … = (if t < 2 then ↑(2 * WithLp.ofLp 0 k * (derived 1 t).eval 0) else 0) + 2 * ↑(2 * WithLp.ofLp 0 k * (derived 1 4).eval 0)
    simp [separated]
  --> hx : x ≠ 0
  have : (‖x‖ : ℂ) ≠ 0 := by simpa using hx
  simp only [separated, up_force, jet_ofSpace, up_derived_at_norm_sq, PiLp.smul_apply, smul_eq_mul]
  --> ⊢ ↑((if t < 2 then 2 else 0) * (‖x‖ * (derived 1 t).eval x) + 4 * (‖x‖ * (derived 1 4).eval x)) * ↑(‖x‖⁻¹ * x.ofLp k) = (if t < 2 then ↑(2 * x.ofLp k * (derived 1 t).eval x) else 0) + 2 * ↑(2 * x.ofLp k * (derived 1 4).eval x)
  split_ifs <;> push_cast <;> field

/-- The three forces (on parallel spins, on opposite ones, and of the feedback) are radial
fields. -/
theorem SphereChecks.isRadialField (H : SphereChecks) (hS : SeriesChecks) {t : ℕ} (ht : t < 3) :
    IsRadialField (up_force t) := by
  have key (s) (hs : s < 9) : MemLp (fun x : Space => ‖x‖ * up_derived_at 1 s (‖x‖ ^ 2)) ⊤ ∧
      Integrable fun x : Space => ‖x‖ * up_derived_at 1 s (‖x‖ ^ 2) := by
    obtain ⟨g, hg⟩ := Radial.isSchwartz (F := derived 1 s) (H.width_pos hS s)
    --> g : SchwartzMap Space ℂ;  hg : ⇑g = fun x => ↑((derived 1 s).eval x)
    have le (x) : ‖‖x‖ * (derived 1 s).eval x‖ ≤ ‖x‖ ^ 1 * ‖g x‖ := by simp [hg]
    simp only [up_derived_at_norm_sq]
    --> ⊢ MemLp (fun x => ‖x‖ * (derived 1 s).eval x) ⊤ volume ∧ Integrable (fun x => ‖x‖ * (derived 1 s).eval x) volume
    exact ⟨memLp_top_of_bound (by fun_prop) _
        (.of_forall fun x => (le x).trans (g.norm_pow_mul_le_seminorm ℝ 1 x)),
      (g.integrable_pow_mul volume 1).mono' (by fun_prop) (.of_forall le)⟩
  have h₁ := key t (by omega)
  --> h₁ : MemLp (fun x => ‖x‖ * up_derived_at 1 t (‖x‖ ^ 2)) ⊤ volume ∧ Integrable (fun x => ‖x‖ * up_derived_at 1 t (‖x‖ ^ 2)) volume
  have h₂ := key 4 (by omega)
  --> h₂ : MemLp (fun x => ‖x‖ * up_derived_at 1 4 (‖x‖ ^ 2)) ⊤ volume ∧ Integrable (fun x => ‖x‖ * up_derived_at 1 4 (‖x‖ ^ 2)) volume
  exact ⟨(H.tame_force hS ht).continuous, (h₁.1.const_mul _).add (h₂.1.const_mul _),
    (h₁.2.const_mul _).add (h₂.2.const_mul _)⟩

namespace HasSpheres

variable {c : ℕ} (H : HasSpheres c) (hS : SeriesChecks) {t : ℕ} {u ζ ρ : Space → ℂ} {s S η n ε : ℝ}
include H hS

/-- The variance of a force in the free sea. -/
theorem abs_variance_sub_le (ht : t < 3) :
    |∑ k, hsNorm (excitation (fermi c) (separated (up_force t) (· k))) ^ 2 -
        up_force_variance c t| ≤
      3 * up_force_leak c t 1 ^ 2 + 1e-30 := by
  have h := H.isRadialField hS ht
  --> h : IsRadialField (up_force t)
  have := H.neZero
  --> this : NeZero ↑(fermi c)
  have key := (H.truncates hS ht h).variance (lowHoles_spec ..).2
  --> key : |∑ k, hsNorm ((1 - fermiProj ↑(fermi c)) * (fieldOp (up_force t) k * fermiProj ↑(fermi c))) ^ 2 + ∑ i ∈ labels (up_orb_degrees c), (⟪labelled (fermi c) i, (bounce (fieldOp (up_force t)) 1 (lowHoles (fermi c) (up_orb_degrees c))) (labelled (fermi c) i)⟫_ℂ).re| ≤ 3 * up_force_leak c t 1 ^ 2
  rw [sum_labels (g := fun l n => bounceEntry (fermi c) (up_force t) (up_orb_degrees c) 0 1 l n n)
      fun i hi => by
        --> i : (_ : ℕ) × ℕ × ℤ;  hi : i ∈ labels (up_orb_degrees c)
        --> ⊢ (⟪labelled (fermi c) i, (bounce (fieldOp (up_force t)) 1 (lowHoles (fermi c) (up_orb_degrees c))) (labelled (fermi c) i)⟫_ℂ).re = bounceEntry (fermi c) (up_force t) (up_orb_degrees c) 0 1 i.fst i.snd.1 i.snd.1
        rw [h.inner_bounce (fermi c) (mem_labels.1 hi).2 _ _ _ (mem_labels.1 hi).2]; /-> ⊢ (↑(bounceEntry (fermi c) (up_force t) (up_orb_degrees c) 0 1 i.fst i.snd.1 i.snd.1) * if i.fst = i.fst ∧ i.snd.2 = i.snd.2 then 1 else 0).re = … -/ simp,
    ← sub_neg_eq_add] at key
  --> key : |… - -labelSum (up_orb_degrees c) fun l n => bounceEntry (fermi c) (up_force t) (up_orb_degrees c) 0 1 l n n| ≤ 3 * up_force_leak c t 1 ^ 2
  exact (abs_sub_le ..).trans
    (add_le_add key (H.agree_labelSum fun l n _ _ => H.agree_bounce hS ht 0 1 l n n).neg.abs_sub_le)

/-- The correction for the exchange hole is one entry of a matrix, up to the square of the leak. -/
theorem freeHole_bounce_le :
    (⟪sphereWave (fermi c) 0 0 0,
        bounce (fieldOp (up_force 0)) 2 (fermiProj (fermi c)) (sphereWave (fermi c) 0 0 0)⟫_ℂ).re ≤
      up_bounce c 0 0 2 0 0 0 + 6 * up_force_leak c 0 1 ^ 2 + 1e-30 := by
  have := (H.degrees c H.lt).1
  --> this : 0 < up_orb_degrees c
  have h := H.isRadialField hS three_pos
  --> h : IsRadialField (up_force 0)
  have := H.neZero
  --> this : NeZero ↑(fermi c)
  have low := h.inner_bounce (fermi c) (N := up_orb_degrees c) (m := 0)
    (m' := 0) le_rfl 2 0 0 le_rfl
  --> low : ⟪sphereWave (fermi c) (Int.natAbs 0) 0 0, (bounce (fieldOp (up_force 0)) 2 (lowHoles (fermi c) (up_orb_degrees c))) (sphereWave (fermi c) (Int.natAbs 0) 0 0)⟫_ℂ = ↑(bounceEntry (fermi c) (up_force 0) (up_orb_degrees c) 0 2 (Int.natAbs 0) 0 0) * if Int.natAbs 0 = Int.natAbs 0 ∧ 0 = 0 then 1 else 0
  simp only [Int.natAbs_zero, and_self, ite_true, mul_one] at low
  --> low : ⟪sphereWave (fermi c) 0 0 0, … (sphereWave (fermi c) 0 0 0)⟫_ℂ = ↑(bounceEntry (fermi c) (up_force 0) (up_orb_degrees c) 0 2 0 0 0)
  have key := (re_inner_le_norm (𝕜 := ℂ) (sphereWave (fermi c) 0 0 0) _).trans
    (mul_le_mul_of_nonneg_left (ContinuousLinearMap.le_of_opNorm_le _
        ((H.truncates hS three_pos h).bounce_sub abs_two.le).norm_le (sphereWave (fermi c) 0 0 0))
      (norm_nonneg _))
  --> key : RCLike.re ⟪sphereWave (fermi c) 0 0 0, (bounce (fieldOp (up_force 0)) 2 (fermiProj ↑(fermi c)) - bounce (fieldOp (up_force 0)) 2 (lowHoles (fermi c) (up_orb_degrees c))) (sphereWave (fermi c) 0 0 0)⟫_ℂ ≤ ‖sphereWave (fermi c) 0 0 0‖ * (6 * (up_force_leak c 0 1 * up_force_leak c 0 1) * ‖sphereWave (fermi c) 0 0 0‖)
  rw [(sphereWave_zero _).1, sub_apply, inner_sub_right, low, RCLike.re_to_complex, Complex.sub_re,
    Complex.ofReal_re] at key
  --> key : (⟪sphereWave (fermi c) 0 0 0, (bounce (fieldOp (up_force 0)) 2 (fermiProj ↑(fermi c))) (sphereWave (fermi c) 0 0 0)⟫_ℂ).re - bounceEntry (fermi c) (up_force 0) (up_orb_degrees c) 0 2 0 0 0 ≤ 1 * (… * 1)
  linarith [(H.agree_bounce hS three_pos 0 2 0 0 0).le]

/-- The mean square of the force that the sea of spin `τ` exerts on the electrons of spin `σ`. -/
theorem forceVariance_le {K : Bool → ℝ} {σ τ : Bool} (e : K τ = fermi c) :
    ∑ k, forceVariance K σ τ
        (axisDeriv (Meter.fedBack (bySpins fun s => (series s).eval) meterLink σ τ) k) ≤
      fermiKernel (K σ) 0 * up_force_square c (if σ = τ then 0 else 1) := by
  have := H.neZero
  -- If nothing moves, the feedback just adds to the pair phase.
  --> this : NeZero ↑(fermi c)
  let J (t : ℕ) (x : Space) := (series t).eval x + 2 * (meterLink x).re
  have force {t} (ht : t < 2) (k) :
      (fun x => (axisDeriv (J t) k x : ℂ)) = separated (up_force t) (· k) := by
    have h₁ := Radial.isSchwartz (F := series t) (H.width_pos hS t)
    --> h₁ : IsSchwartz fun x => ↑((series t).eval x)
    have h₂ := Radial.isSchwartz (F := series 4) (H.width_pos hS 4)
    --> h₂ : IsSchwartz fun x => ↑((series 4).eval x)
    have e (x) : (series t).eval x + 2 * (series 4).eval x = (J t x : ℂ) := by
      simp [J, complexSeries]
    ext x
    --> x : Space  ⊢ ↑(axisDeriv (J t) k x) = separated (up_force t) (fun x => ↑(x.ofLp k)) x
    simp only [ofReal_axisDeriv ((h₁.add (h₂.const_mul 2)).congr e), ← e, Op.act_add_mul _ h₁ h₂,
      act_series _ (H.width_pos hS t), act_series _ (H.width_pos hS 4), separated_force,
      ite_eq_left ht]
  have key {t} (ht : t < 2) (k) :=
    have h := H.isRadialField hS (Nat.lt_succ_of_lt ht)
    forceVariance_eq (a := axisDeriv (J t) k) (force ht k ▸ h.memLp_field k)
      (Integrable.re
        (force ht k ▸ h.integrable_field k : Integrable fun x => (axisDeriv _ k x : ℂ)))
  have hole (A : Orbital →L[ℂ] Orbital) : (⟪fermiVec (fermi c) 0, A (fermiVec (fermi c) 0)⟫_ℂ).re =
      fermiKernel (fermi c) 0 *
        (⟪sphereWave (fermi c) 0 0 0, A (sphereWave (fermi c) 0 0 0)⟫_ℂ).re := by
    rw [(sphereWave_zero _).2, A.map_smul, inner_smul_left, inner_smul_right, Complex.conj_ofReal,
      Complex.re_ofReal_mul, Complex.re_ofReal_mul, ← mul_assoc,
      mul_self_sqrt fermiKernel_zero_nonneg]
  -- The mean square force is the variance of the sea, and a term for the exchange hole.
  have h₀ := le_of_abs_le (H.abs_variance_sub_le hS three_pos)
  --> h₀ : ∑ k, hsNorm (excitation (↑(fermi c)) (separated (up_force 0) fun x => ↑(x.ofLp k))) ^ 2 - up_force_variance c 0 ≤ 3 * up_force_leak c 0 1 ^ 2 + 1e-30
  have h₁ := le_of_abs_le (H.abs_variance_sub_le hS (t := 1) (by omega))
  --> h₁ : ∑ k, hsNorm (excitation (↑(fermi c)) (separated (up_force 1) fun x => ↑(x.ofLp k))) ^ 2 - up_force_variance c 1 ≤ 3 * up_force_leak c 1 1 ^ 2 + 1e-30
  have h₂ := H.freeHole_bounce_le hS
  --> h₂ : (⟪sphereWave (fermi c) 0 0 0, (bounce (fieldOp (up_force 0)) 2 (fermiProj ↑(fermi c))) (sphereWave (fermi c) 0 0 0)⟫_ℂ).re ≤ up_bounce c 0 0 2 0 0 0 + 6 * up_force_leak c 0 1 ^ 2 + 1e-30
  simp only [bounce, fieldOp, sub_apply, smul_apply, _root_.sum_apply, inner_sub_right,
    inner_smul_right, inner_sum, Complex.sub_re, Complex.re_ofReal_mul, Complex.re_sum] at h₂
  --> h₂ : 2 * ∑ i, (⟪sphereWave (fermi c) 0 0 0, (mulOp (separated (up_force 0) fun x => ↑(x.ofLp i)) * fermiProj ↑(fermi c) * mulOp (separated (up_force 0) fun x => ↑(x.ofLp i))) (sphereWave (fermi c) 0 0 0)⟫_ℂ).re - ∑ i, (⟪sphereWave (fermi c) 0 0 0, (mulOp (separated (up_force 0) fun x => ↑(x.ofLp i)) * mulOp (separated (up_force 0) fun x => ↑(x.ofLp i))) (sphereWave (fermi c) 0 0 0)⟫_ℂ).re ≤ …
  change ∑ k, forceVariance K σ τ (axisDeriv (J _) k) ≤ _
  --> ⊢ ∑ k, forceVariance K σ τ (axisDeriv (J (if σ = τ then 0 else 1)) k) ≤ …
  by_cases spin : σ = τ <;> simp only [spin, e, ite_true, ite_false, one_ne_zero, key two_pos,
      key one_lt_two, force two_pos, force one_lt_two, hole, add_zero, mul_left_comm (2 : ℝ),
      ← mul_sub, ← mul_add, ← mul_sum, sum_add_distrib, sum_sub_distrib, up_force_square] <;>
    exact mul_le_mul_of_nonneg_left (by linarith) fermiKernel_zero_nonneg

/-- The norm of `P b Q b P`, where `b` is the force of the feedback. -/
theorem hsLe_stayed :
    HSLe (fermiProj (fermi c) * bounce (fieldOp (up_force 2)) 1 (fermiProj (fermi c)) *
      fermiProj (fermi c)) (up_stayed_norm c) :=
  have h := H.isRadialField hS (lt_add_one 2)
  have := H.neZero
  (((h.hsLe_stayed (fermi c) _ 1).mono
    (sqrt_le_sqrt (H.agree_labelSum (H.agree_stayed hS (by simp))).le)).add
    ((H.truncates hS (lt_add_one 2) h).blocks (α := 1) (by simp) le_rfl).1).congr
    (add_sub_cancel ..)

/-- The norm of `Q b (P - Q) b P`, where `b` is the force of the feedback. -/
theorem hsLe_escaped :
    HSLe ((1 - fermiProj (fermi c)) *
        bounce (fieldOp (up_force 2)) 2 (fermiProj (fermi c)) * fermiProj (fermi c))
      (up_escaped_norm c) :=
  have h := H.isRadialField hS (lt_add_one 2)
  have := H.neZero
  (((h.hsLe_escaped (fermi c) _).mono (sqrt_le_sqrt (H.agree_labelSum (H.agree_escaped hS)).le)).add
    ((H.truncates hS (lt_add_one 2) h).blocks abs_two.le le_rfl).2).congr (add_sub_cancel ..)

/-- The variance of the feedback in a kicked sea is its free value, less the overlap of the kick's
local field `ζ` with a fixed function. -/
theorem norm_seaVariance_origin (hu : IsLocal (fermi c) u ζ ρ s S η n ε) :
    ‖∑ k, seaVariance (fermi c) u (separated (up_force 2) (· k)) -
        (up_free_variance c - ∫ z, ζ z * (series (9 + c)).eval z)‖ ≤
      up_variance_error c S η n := by
  have h := H.isRadialField hS (lt_add_one 2)
  --> h : IsRadialField (up_force 2)
  have := H.neZero
  --> this : NeZero ↑(fermi c)
  have T := H.truncates hS (lt_add_one 2) h
  --> T : Truncates (fermiProj ↑(fermi c)) (lowHoles (fermi c) (up_orb_degrees c)) (fieldOp (up_force 2)) (√(up_force_mass c 2 1)) (up_force_leak c 2 1) (up_force_leak c 2 2)
  have hζ : NormLe volume ζ n := ⟨hu.size.1, hu.size.2⟩
  have size : HSLe (mulOp ζ * fermiProj (fermi c)) (n * √(1 / (6 * π ^ 2))) := by
    refine ((isHS_mulOp_fermiProj (fermi c) hu.bounded hu.integrable).hsLe_sqrt
      (hsNorm_mulOp_fermiProj_sq (fermi c) hu.bounded hu.integrable).le).mono ?_
    --> ⊢ √((∫ (x : Space), ‖ζ x‖ ^ 2) * fermiKernel (↑(fermi c)) 0) ≤ n * √(1 / (6 * π ^ 2))
    grw [sqrt_mul' _ fermiKernel_zero_nonneg, fermiKernel_zero_le, fermiKernel_zero zero_le_one,
      one_pow]
    --> ⊢ √(∫ (x : Space), ‖ζ x‖ ^ 2) * √(1 / (6 * π ^ 2)) ≤ n * √(1 / (6 * π ^ 2))
    exact mul_le_mul_of_nonneg_right hζ.2 (sqrt_nonneg _)
  -- Drop the quadratic term, make the amplitude local, keep the low holes, and use the fit.
  have h₁ := norm_wick_sub_le (Z := amplitude (fermi c) u) T.whole T.real (fun k => (T.size k).1)
    ((hu.weak.1.isHS (fermi c)).mul_right _) (ContinuousLinearMap.ext fun _ => fermiProj_amplitude)
    hu.square (H.hsLe_stayed hS)
  have h₂ := norm_hsInner_sub_le (H.hsLe_escaped hS) hu.nonlocal (size.1.mul_left _)
  --> h₂ : ‖hsInner ((1 - fermiProj ↑(fermi c)) * bounce (fieldOp (up_force 2)) 2 (fermiProj ↑(fermi c)) * fermiProj ↑(fermi c)) (amplitude (↑(fermi c)) u) - hsInner ((1 - fermiProj ↑(fermi c)) * bounce (fieldOp (up_force 2)) 2 (fermiProj ↑(fermi c)) * fermiProj ↑(fermi c)) (excitation (↑(fermi c)) ζ)‖ ≤ up_escaped_norm c * η
  rw [excitation, hsInner_mul_right _ (1 - _), T.whole.one_sub.2.star_eq, ← mul_assoc, ← mul_assoc,
    T.whole.one_sub.1.eq] at h₂
  --> h₂ : ‖… - hsInner … (mulOp ζ * fermiProj ↑(fermi c))‖ ≤ up_escaped_norm c * η
  have h₃ := norm_hsInner_sub_le size (T.blocks (δ := up_bounce_error c) abs_two.le le_rfl).2
    (isHS_mul_lowHoles _)
  --> h₃ : ‖hsInner (mulOp ζ * fermiProj ↑(fermi c)) ((1 - fermiProj ↑(fermi c)) * bounce (fieldOp (up_force 2)) 2 (fermiProj ↑(fermi c)) * fermiProj ↑(fermi c)) - hsInner (mulOp ζ * fermiProj ↑(fermi c)) ((1 - lowHoles (fermi c) (up_orb_degrees c)) * bounce (fieldOp (up_force 2)) 2 (lowHoles (fermi c) (up_orb_degrees c)) * lowHoles (fermi c) (up_orb_degrees c))‖ ≤ n * √(1 / (6 * π ^ 2)) * (3 * up_bounce_error c)
  rw [← Complex.norm_conj, map_sub, conj_hsInner, conj_hsInner,
    h.hsInner_escaped (fermi c) _ hu.bounded] at h₃
  --> h₃ : ‖hsInner … (mulOp ζ * fermiProj ↑(fermi c)) - ∫ (x : Space), ζ x * ↑(escapedDensity (fermi c) (up_force 2) (up_orb_degrees c) ‖x‖)‖ ≤ …
  have h₄ := hζ.norm_integral_le (H.normLe_misfit hS)
  --> h₄ : ‖∫ (x : Space), ζ x * (↑(escapedDensity (fermi c) (up_force 2) (up_orb_degrees c) ‖x‖) - ↑((series (9 + c)).eval x))‖ ≤ n * up_misfit c
  have split := integral_add (hζ.integrable_mul (H.normLe_misfit hS))
    ((Radial.isSchwartz (F := series (9 + c))
      (H.width_pos hS _ (Nat.add_lt_add_left H.lt 9))).integrable.mul_of_top_right hu.bounded)
  --> split : ∫ (a : Space), ζ a * (↑(escapedDensity (fermi c) (up_force 2) (up_orb_degrees c) ‖a‖) - ↑((series (9 + c)).eval a)) + (ζ * fun x => ↑((series (9 + c)).eval x)) a = (∫ (a : Space), ζ a * (↑(escapedDensity (fermi c) (up_force 2) (up_orb_degrees c) ‖a‖) - ↑((series (9 + c)).eval a))) + ∫ (a : Space), (ζ * fun x => ↑((series (9 + c)).eval x)) a
  simp only [Pi.mul_apply, ← mul_add, sub_add_cancel] at split
  --> split : ∫ (a : Space), ζ a * … = … + ∫ (a : Space), ζ a * ↑((series (9 + c)).eval a)
  have h₅ := (Complex.norm_real _).trans_le (H.abs_variance_sub_le hS (lt_add_one 2))
  --> h₅ : ‖↑(∑ k, hsNorm (excitation (↑(fermi c)) (separated (up_force 2) fun x => ↑(x.ofLp k))) ^ 2 - up_force_variance c 2)‖ ≤ 3 * up_force_leak c 2 1 ^ 2 + 1e-30
  refine le_of_eq_of_le (congrArg _ ?_) ((norm_sub_le_of_le (norm_add_le_of_le h₁ h₅)
    (norm_add_le_of_le (norm_add_le_of_le h₂ h₃) h₄)).trans_eq ?_)
  · simp only [split, seaVariance, seaKernel, excitation, fieldOp, Complex.ofReal_sub,
      up_free_variance]
    ring
  --> ⊢ S * up_stayed_norm c + (3 * up_force_leak c 2 1 ^ 2 + 1e-30) + (up_escaped_norm c * η + n * √(1 / (6 * π ^ 2)) * (3 * up_bounce_error c) + n * up_misfit c) = up_variance_error c S η n
  · rw [up_variance_error, up_free_variance_error]
    --> ⊢ … = 3 * up_force_leak c 2 1 ^ 2 + 1e-30 + S * up_stayed_norm c + η * up_escaped_norm c + n * (3 * up_bounce_error c * √(1 / (6 * π ^ 2)) + up_misfit c)
    ring

/-- **The variance of the feedback at `y`**, in a kicked sea whose amplitude is nearly local. -/
theorem norm_seaVariance_sub_le (hu : IsLocal (fermi c) u ζ ρ s S η n ε) (y : Space) :
    ‖∑ k, seaVariance (fermi c) u (fun z => 2 * jet 4 (.axis k) (ofSpace (y - z))) -
        (up_free_variance c - ∫ z, ζ z * (series (9 + c)).eval (y - z))‖ ≤
      up_variance_error c S η n := by
  have h := H.isRadialField hS (lt_add_one 2)
  --> h : IsRadialField (up_force 2)
  let g : RigidMotion := (AffineIsometryEquiv.constVSub ℝ y).symm
  have e (z) : g.symm z = y - z := rfl
  have key := H.norm_seaVariance_origin hS (hu.move g)
  --> key : ‖∑ k, seaVariance (fermi c) (fun x => u ((AffineIsometryEquiv.symm g) x)) (separated (up_force 2) fun x => ↑(x.ofLp k)) - (↑(up_free_variance c) - ∫ (z : Space), ζ ((AffineIsometryEquiv.symm g) z) * ↑((series (9 + c)).eval z))‖ ≤ up_variance_error c S η n
  rw [← integral_sub_left_eq_self _ _ y] at key
  --> key : ‖… - (↑(up_free_variance c) - ∫ (x : Space), ζ ((AffineIsometryEquiv.symm g) (y - x)) * ↑((series (9 + c)).eval (y - x)) ∂volume)‖ ≤ up_variance_error c S η n
  simp only [← seaVariance_motion g (hu.move g).weak (h.memLp_field _)
    (h.integrable_field _)] at key
  --> key : ‖(∑ x, seaVariance (fermi c) (fun x => u ((AffineIsometryEquiv.symm g) ((AffineIsometryEquiv.symm g) x))) fun x_1 => separated (up_force 2) (fun x_2 => ↑(x_2.ofLp x)) ((AffineIsometryEquiv.symm g) x_1)) - …‖ ≤ up_variance_error c S η n
  simpa only [e, sub_sub_cancel, separated_force, lt_irrefl, ite_false, zero_add] using key

end HasSpheres

/-- **The kinetic energy of the kick and the feedback**, if the electrons did not move. -/
theorem SphereChecks.kickedKinetic_le (H : SphereChecks) (hS : SeriesChecks) {K : Bool → ℝ}
    (hK : AreSeas K) :
    6 * π ^ 2 * (up_majority *
        kickedKinetic K (Meter.fedBack (bySpins fun s => (series s).eval) meterLink)) ≤
      up_kick_kinetic := by
  have none (r) : fermiKernel 0 r = 0 := by simp [fermiKernel_dilate le_rfl]
  rw [kickedKinetic, ← sum_comm_cycle, ← mul_div_assoc,
    hK.sum_pairs_eq (fun K σ τ => ∑ k, forceVariance K σ τ
        (axisDeriv (Meter.fedBack (bySpins fun s => (series s).eval) meterLink σ τ) k))
      (by rintro K (_ | _) <;> unfold Meter.fedBack <;> simp [forceVariance, bySpins])
      (by rintro K (_ | _) (h | h) <;> simp [forceVariance, h, none]),
    ← mul_div_assoc, mul_left_comm, mul_sum, up_kick_kinetic]
  --> ⊢ (up_spin_share * ∑ i ∈ range up_spin_pairs, 6 * π ^ 2 * ∑ k, forceVariance (upAndDown (seasOf (i / 2))) true (decide (i % 2 = 0)) (axisDeriv (Meter.fedBack (bySpins fun s => (series s).eval) meterLink true (decide (i % 2 = 0))) k)) / 2 ≤ (up_spin_share * ∑ p ∈ range up_spin_pairs, up_filling (p / 2) * up_force_square (up_sea_of p) (p % 2)) / 2
  have := up_spin_share_pos
  --> this : 0 < up_spin_share
  gcongr _ * (∑ p ∈ _, ?_) / 2 with p hp
  --> p : ℕ;  hp : p ∈ range up_spin_pairs
  --> ⊢ 6 * π ^ 2 * ∑ k, forceVariance (upAndDown (seasOf (p / 2))) true (decide (p % 2 = 0)) (axisDeriv (Meter.fedBack (bySpins fun s => (series s).eval) meterLink true (decide (p % 2 = 0))) k) ≤ …
  obtain ⟨first, second⟩ := spins_lt (mem_range.1 hp)
  --> first : p / 2 < up_spins;  second : up_sea_of p < up_spins
  have spin : (if p % 2 = 0 then 0 else 1) = p % 2 := by lia
  grw [HasSpheres.forceVariance_le ⟨H, second⟩ hS
    (by simp only [upAndDown, decide_eq_true_eq, spin, seasOf, Nat.div_add_mod])]
  --> ⊢ 6 * π ^ 2 * (fermiKernel (upAndDown (seasOf (p / 2)) true) 0 * up_force_square (up_sea_of p) (if true = decide (p % 2 = 0) then 0 else 1)) ≤ …
  simp only [true_eq_decide_iff, spin, upAndDown, ite_true, seasOf_zero first, up_filling_eq,
    fermiKernel_zero (Fermi.nonneg _)]
  --> ⊢ 6 * π ^ 2 * (↑(fermi (p / 2)) ^ 3 / (6 * π ^ 2) * …) ≤ ↑(fermi (p / 2)) ^ 3 * up_force_square (up_sea_of p) (p % 2)
  exact le_of_eq (by field)

end Jellium.TwoSided.Kinetic

end Jellium.Upper.TwoSided.Kinetic.Static

section Jellium.Upper.TwoSided.Kinetic.Fit

/-!
# Bounds on the real axis

They are nearly sharp, for they decide how many dipoles must be solved, and how far the grids reach.
We also compare the kernel of the multiplier with a series, which is much faster to evaluate.

This file reads `Tops.py`, and its results are `TopChecks.norm_jetMoment_le_size` and
`TopChecks.integral_kernel_sub_le`.
-/

open MeasureTheory Real Finset Numerics Jellium.Math Jellium.Kick Jellium.Growth
open Complex (I)
open scoped Shortcuts ComplexConjugate

namespace Jellium.TwoSided.Kinetic

/-- The assertions of `Tops.py`, and of the files that it imports. -/
structure TopChecks : Prop extends HeightChecks where
  widths : SeriesChecks
  spheres : SphereChecks
  /-- Each sea has a series for the density that escapes from it. -/
  escapes : ∀ c < up_spins, HasCells (9 + c)
  rate : 0 < up_kernel_rate
  radius : 0 < up_kernel_radius

variable {kF : Fermi} {c s j : ℕ} {o : Op} {f : Space → ℂ} {σ ε C R : ℝ}

/-- The cells give an exponential envelope of each derivative. -/
theorem norm_jet_le_top (H : HasCells s) (hσ : 0 ≤ σ) (o : Op) (x : Space) :
    ‖jet s o (ofSpace x)‖ ≤ up_jet_top s o.order σ * exp (-(σ * ‖x‖)) := by
  have h₀ := H.step
  --> h₀ : 0 < up_cell_step s
  rw [exp_neg, le_mul_inv_iff₀ (exp_pos _), up_jet_top]
  -- Beyond the last cell we use the crude envelope, with a faster rate.
  --> ⊢ ‖jet s o (ofSpace x)‖ * rexp (σ * ‖x‖) ≤ max (up_jet_height s 0 (σ + |↑(up_cell_columns s) * up_cell_step s * up_cell_slope s / up_series_width s ^ 2 - σ - 0.25|) * rexp (-(|↑(up_cell_columns s) * up_cell_step s * up_cell_slope s / up_series_width s ^ 2 - σ - 0.25| * (↑(up_cell_columns s) * up_cell_step s)))) (up_peak (∑ i ∈ range (up_cell_columns s), up_axis_jet s o.order σ i ^ 256))
  obtain h | h := le_or_gt (up_cell_columns s * up_cell_step s) ‖x‖
  --> h : ↑(up_cell_columns s) * up_cell_step s ≤ ‖x‖
  · have key (m) (hm : 0 ≤ m) : ‖jet s o (ofSpace x)‖ * exp (σ * ‖x‖) ≤
        up_jet_height s 0 (σ + m) * exp (-(m * (up_cell_columns s * up_cell_step s))) := by
      have w := (wanes_jet o H 0 (σ + m)).2 (p := ofSpace x) (by simp)
      --> w : ‖jet s o (ofSpace x)‖ ≤ up_jet_height s 0 (σ + m) * rexp (-((σ + m) * ‖(ofSpace x).re‖))
      rw [exp_neg, le_mul_inv_iff₀ (exp_pos _)] at w ⊢
      --> w : ‖jet s o (ofSpace x)‖ * rexp ((σ + m) * ‖(ofSpace x).re‖) ≤ up_jet_height s 0 (σ + m)
      --> ⊢ … * rexp … ≤ up_jet_height s 0 (σ + m)
      rw [mul_assoc, ← exp_add]
      --> ⊢ ‖jet s o (ofSpace x)‖ * rexp (σ * ‖x‖ + m * …) ≤ up_jet_height s 0 (σ + m)
      exact (mul_le_mul_of_nonneg_left
        (exp_le_exp.2 (by rw [ComplexPoint.re_ofSpace]; /-> ⊢ σ * ‖x‖ + m * (↑(up_cell_columns s) * up_cell_step s) ≤ (σ + m) * ‖x‖ -/ linear_combination m * h))
        (norm_nonneg _)).trans w
    exact le_max_of_le_left (key _ (abs_nonneg _))
  -- Within a cell we use Taylor's formula.
  --> h : ‖x‖ < ↑(up_cell_columns s) * up_cell_step s
  have pos := div_nonneg (norm_nonneg x) h₀.le
  --> pos : 0 ≤ ‖x‖ / up_cell_step s
  obtain ⟨i, hi, lo, up⟩ :
      ∃ i < up_cell_columns s, i * up_cell_step s ≤ ‖x‖ ∧ ‖x‖ ≤ (i + 1) * up_cell_step s :=
    ⟨_, (Nat.floor_lt pos).2 ((div_lt_iff₀ h₀).2 h), (le_div_iff₀ h₀).1 (Nat.floor_le pos),
      (div_le_iff₀ h₀).1 (Nat.lt_floor_add_one _).le⟩
  refine le_max_of_le_right ((mul_le_mul_of_nonneg
    ((norm_jet_le o (N := up_axis_bound s i) (by simpa using up)
      fun n => H.norm_le_near _ n (z := up_cell_centre s i) ?_).trans_eq (by cases o <;> rfl))
    (exp_le_exp.2 (mul_le_mul_of_nonneg_left up hσ)) (norm_nonneg _) (exp_nonneg _)).trans
    (le_up_peak (up_axis_jet s o.order σ) (mem_range.2 hi)))
  --> n : ℕ  ⊢ ‖(ofSpace x).dot (ofSpace x) - ↑(up_cell_centre s i) ^ 2‖ ≤ (↑i + 1) * up_cell_step s ^ 2
  rw [ofSpace_dot_self, ← Complex.ofReal_pow, ← Complex.ofReal_sub, Complex.norm_real,
    up_cell_centre]
  --> ⊢ ‖‖x‖ ^ 2 - ((↑i + 0.5) * up_cell_step s) ^ 2‖ ≤ (↑i + 1) * up_cell_step s ^ 2
  refine abs_le.2 ⟨?_, ?_⟩ <;> norm_num <;> linarith [pow_le_pow_left₀ (by positivity) lo 2,
    pow_le_pow_left₀ (norm_nonneg x) up 2, sq_nonneg (up_cell_step s)]

theorem eq_hat_hat (hf : IsSchwartz f) (x : Space) :
    f x = (((2 * π) ^ 3)⁻¹ : ℝ) * hat (hat f) (-x) := by
  rw [hf.hat_hat, neg_neg, Complex.ofReal_inv, inv_mul_cancel_left₀ (by simp)]

theorem normLe_of_hat (hf : IsSchwartz f) (h : NormLe volume (hat f) ε) :
    NormLe volume f (ε / √((2 * π) ^ 3)) := by
  refine ((((h.hat hf.hat.integrable).comp (Measure.measurePreserving_neg _)).const_mul
    (Complex.norm_of_nonneg (by positivity)).le).congr fun x => (eq_hat_hat hf x).symm).mono ?_
  --> ⊢ ((2 * π) ^ 3)⁻¹ * (√((2 * π) ^ 3) * ε) ≤ ε / √((2 * π) ^ 3)
  rw [← mul_assoc, inv_mul_eq_div, sqrt_div_self, inv_mul_eq_div]

/-- A function that is small in `L²` and decays exponentially is small in `L¹`. -/
theorem integralLe_of_normLe (h : NormLe volume f ε) (hσ : 0 < σ) (hR : 0 < R)
    (hC : ∀ x, ‖f x‖ ≤ C * exp (-(σ * ‖x‖))) :
    IntegralLe (‖f ·‖)
      (ε * (exp 1 * √(π * R ^ 3)) + C * exp (-(σ / 2 * R)) * (8 * π / (σ / 2) ^ 3)) := by
  have m := integral_exp_neg_norm (div_pos two_pos hR)
  --> m : Integrable (fun x => rexp (-(2 / R * ‖x‖))) volume ∧ ∫ (x : Space), rexp (-(2 / R * ‖x‖)) = 8 * π / (2 / R) ^ 3
  have w : NormLe volume (fun x : Space => exp (-(‖x‖ / R))) √(π * R ^ 3) :=
    .of_sq_le (by fun_prop) m.1 (.of_forall fun x => by
        --> x : Space  ⊢ ‖↑(rexp (-(‖x‖ / R)))‖ ^ 2 ≤ rexp (-(2 / R * ‖x‖))
        rw [Complex.norm_of_nonneg (exp_nonneg _), sq, ← exp_add]; ring_nf; /-> ⊢ rexp (-(‖x‖ * R⁻¹ * 2)) ≤ rexp (-(‖x‖ * R⁻¹ * 2)) -/ rfl)
      (m.2.trans (by field)).le
  replace w := w.const_mul (Complex.norm_of_nonneg (exp_nonneg 1)).le
  --> w : NormLe volume (fun x => ↑(rexp 1) * ↑(rexp (-(‖x‖ / R)))) (rexp 1 * √(π * R ^ 3))
  have C₀ := nonneg_of_mul_nonneg_left ((norm_nonneg _).trans (hC 0)) (exp_pos _)
  --> C₀ : 0 ≤ C
  have t := Dwindles.mass (half_pos hσ) (C * exp (-(σ / 2 * R)))
  --> t : Integrable (fun x => C * rexp (-(σ / 2 * R)) * rexp (-(σ / 2 * ‖x‖))) volume ∧ ∫ (x : Space), C * rexp (-(σ / 2 * R)) * rexp (-(σ / 2 * ‖x‖)) ≤ C * rexp (-(σ / 2 * R)) * (8 * π / (σ / 2) ^ 3)
  refine (IntegralLe.add ⟨_, (h.integrable_mul w).norm, fun _ => le_rfl, h.integral_norm_mul_le w⟩
    ⟨_, t.1, fun _ => le_rfl, t.2⟩).of_le fun x => ?_
  --> x : Space
  --> ⊢ ‖f x‖ ≤ ‖f x * (↑(rexp 1) * ↑(rexp (-(‖x‖ / R))))‖ + C * rexp (-(σ / 2 * R)) * rexp (-(σ / 2 * ‖x‖))
  simp only [norm_mul, Complex.norm_of_nonneg (exp_nonneg _), mul_assoc C, ← exp_add]
  --> ⊢ ‖f x‖ ≤ ‖f x‖ * rexp (1 + -(‖x‖ / R)) + C * rexp (-(σ / 2 * R) + -(σ / 2 * ‖x‖))
  obtain hx | hx := le_total ‖x‖ R
  --> hx : ‖x‖ ≤ R
  · exact le_add_of_le_of_nonneg
      (le_mul_of_one_le_right (norm_nonneg _) (one_le_exp (by linarith [(div_le_one hR).2 hx])))
      (by positivity)
  --> hx : R ≤ ‖x‖
  · exact le_add_of_nonneg_of_le (by positivity) ((hC x).trans
      (mul_le_mul_of_nonneg_left (exp_le_exp.2 (by linear_combination σ / 2 * hx)) C₀))

theorem amplitude_one : amplitude kF (fun _ => 1) = 0 := norm_le_zero_iff.1 isGentle_one.norm_le

theorem isLocal_one : IsLocal kF (fun _ => 1) (fun _ => 0) (fun _ => 0) 0 0 0 0 0 := by
  have h : HSLe (0 : Orbital →L[ℂ] Orbital) 0 :=
    ⟨IsTraceClass.zero.isHS, by simpa using (hsNorm_smul 0 (0 : Orbital →L[ℂ] Orbital)).le⟩
  have l : NormLe volume (fun _ : Space => (0 : ℂ)) 0 := ⟨.zero, by simp⟩
  --> l : NormLe volume (fun x => 0) 0
  have e : excitation kF (fun _ => 0) = 0 := by simp [excitation, mulOp_const]
  --> e : (excitation ↑kF fun x => 0) = 0
  refine ⟨isGentle_one.1, isGentle_one.2, ?_, .zero, by simp, l, ?_, fun _ => 0, ?_, by simpa⟩ <;>
    simp only [amplitude_one, e, mul_zero, smul_zero, sub_zero, h]
  --> ⊢ HasDiag (↑kF) 0 fun x => 0
  simpa using (hasDiag_fermiProj (kF := kF)).sub hasDiag_fermiProj

namespace TopChecks

variable (H : TopChecks)
include H

/-- The checker bounds the `L²` norm of each derivative. -/
theorem normLe_jet (hs : HasCells s) (o : Op) (y : Space) :
    NormLe volume (fun t => jet s o (ofSpace y - ofSpace t)) (up_jet_norm s o.order) := by
  simp only [← ofSpace_sub]
  --> ⊢ NormLe volume (fun t => jet s o (ofSpace (y - t))) (up_jet_norm s o.order)
  exact (normLe_of_hat (hat_jet hs o).1
    ((normLe_dual H.band le_rfl (div_pos (pow_pos hs.width 2) four_pos) o).congr
      (by simp [hat_jet hs o]))).comp (Measure.measurePreserving_sub_left _ y)

/-- By isotropy, each component of the force has a third of its variance. For the other derivatives
we drop the exchange term. -/
theorem re_seaVariance_le (hc : c < up_spins) (o : Op) (y : Space) :
    (seaVariance (fermi c) (fun _ => 1) (feedbackField o y)).re ≤
      if o.order = 1 then (up_free_variance c + up_variance_error c 0 0 0) / 3
      else (2 * up_jet_norm 4 o.order) ^ 2 * up_spin_density := by
  have S := H.cells.isSchwartz_field o y
  --> S : IsSchwartz (feedbackField o y)
  split_ifs with h
  --> h : o.order = 1
  --> ⊢ (seaVariance (fermi c) (fun x => 1) (feedbackField o y)).re ≤ (up_free_variance c + up_variance_error c 0 0 0) / 3
  · obtain _ | k | _ := o <;> cases h
    --> k : Fin 3;  S : IsSchwartz (feedbackField (Op.axis k) y)
    --> ⊢ (seaVariance (fermi c) (fun x => 1) (feedbackField (Op.axis k) y)).re ≤ …
    have e (i) :
        seaVariance (fermi c) (fun _ => 1) (fun z => 2 * jet 4 (.axis i) (ofSpace (0 - z))) =
          seaVariance (fermi c) (fun _ => 1) (feedbackField (.axis k) y) := by
      rw [← seaVariance_motion
        (.symm ((LinearIsometryEquiv.piLpCongrLeft 2 ℝ ℝ (.swap k i)).toAffineIsometryEquiv.trans
          (.constVAdd ℝ Space y)))
        isGentle_one.1 (S.memLp ⊤) S.integrable]
      --> ⊢ … = seaVariance (fermi c) (fun x => 1) fun x => feedbackField (Op.axis k) y (((LinearIsometryEquiv.piLpCongrLeft 2 ℝ ℝ (Equiv.swap k i)).toAffineIsometryEquiv.trans (AffineIsometryEquiv.constVAdd ℝ Space y)).symm.symm x)
      simp [feedbackField, ← ofSpace_sub, jet_ofSpace, Radial.eval]
    --> e : ∀ (i : Fin 3), (seaVariance (fermi c) (fun x => 1) fun z => 2 * jet 4 (Op.axis i) (ofSpace (0 - z))) = seaVariance (fermi c) (fun x => 1) (feedbackField (Op.axis k) y)
    have h := (Complex.re_le_norm _).trans
      (HasSpheres.norm_seaVariance_sub_le ⟨H.spheres, hc⟩ H.widths isLocal_one 0)
    --> h : ((∑ k, seaVariance (fermi c) (fun x => 1) fun z => 2 * jet 4 (Op.axis k) (ofSpace (0 - z))) - (↑(up_free_variance c) - ∫ (z : Space), 0 * ↑((series (9 + c)).eval (0 - z)))).re ≤ up_variance_error c 0 0 0
    simp only [e] at h
    --> h : (∑ x, seaVariance (fermi c) (fun x => 1) (feedbackField (Op.axis k) y) - …).re ≤ up_variance_error c 0 0 0
    simp at h
    --> h : 3 * (seaVariance (fermi c) (fun x => 1) (feedbackField (Op.axis k) y)).re ≤ up_variance_error c 0 0 0 + up_free_variance c
    linarith
  --> h : ¬o.order = 1
  --> ⊢ (seaVariance (fermi c) (fun x => 1) (feedbackField o y)).re ≤ (2 * up_jet_norm 4 o.order) ^ 2 * up_spin_density
  · have hs := isHS_mulOp_fermiProj (fermi c) (S.memLp ⊤) S.integrable
    --> hs : IsHS (mulOp (feedbackField o y) * fermiProj ↑(fermi c))
    have e := And.intro hs.hsInner_self (hs.mul_left (fermiProj (fermi c))).hsInner_self
    simp only [hsInner, star_mul, star_fermiProj, star_mulOp (S.memLp ⊤), conj_feedbackField,
      mul_assoc, hsNorm_mulOp_fermiProj_sq (fermi c) (S.memLp ⊤) S.integrable] at e
    simp only [seaVariance, seaKernel, amplitude_one, add_zero, sq (fermiProj (fermi c) * _),
      mul_assoc, e, up_spin_density_eq]
    --> ⊢ (↑((∫ (x : Space), ‖feedbackField o y x‖ ^ 2) * fermiKernel (↑(fermi c)) 0) - ↑(hsNorm (fermiProj ↑(fermi c) * (mulOp (feedbackField o y) * fermiProj ↑(fermi c))) ^ 2)).re ≤ (2 * up_jet_norm 4 o.order) ^ 2 * ν
    exact (sub_le_self _ (sq_nonneg _)).trans (mul_le_mul
      ((H.normLe_jet (H.cells 4 (by decide)) o y).const_mul Complex.norm_two.le).integral_le
      fermiKernel_zero_le fermiKernel_zero_nonneg (sq_nonneg _))

/-- On real dipoles, the moments are at most the powers of one number. -/
theorem norm_jetMoment_le_size (ho : o ≠ .one) (hj : j ≤ 2) (A : Dipole) (y : Space) :
    ‖jetMoment j o (ofDipole A) (ofSpace y)‖ ≤ up_moment_size o.order ^ j := by
  have top (s t) (hs : s < 9 := by decide) :
      ‖jet s o (ofSpace y - ofSpace t)‖ ≤ up_jet_top s o.order 0 := by
    simpa [ofSpace_sub] using norm_jet_le_top (H.cells s (by omega)) le_rfl o (y - t)
  have own (c : ℂ) (hc : ‖c‖ ≤ 1) (t) :=
    norm_add_le_of_le (top 4 t) (norm_mul_le_of_le hc (top 5 t))
  --> own : ∀ (c : ℂ), ‖c‖ ≤ 1 → ∀ (t : Space), ‖jet 4 o (ofSpace y - ofSpace t) + c * jet 5 o (ofSpace y - ofSpace t)‖ ≤ up_jet_top 4 o.order 0 + 1 * up_jet_top 5 o.order 0
  refine norm_spinMean_le fun a ha =>
    H.norm_spinMoment_ofSpace_le ho hj ?_ (fun t => norm_mul_le_of_le Complex.norm_two.le (top 4 t))
      ((norm_add_le_of_le (own I (by simp) _) (own (-I) (by simp) _)).trans_eq
        (by rw [up_field_top]; /-> a : ℕ;  ha : a < up_spins  ⊢ up_jet_top 4 o.order 0 + 1 * up_jet_top 5 o.order 0 + (up_jet_top 4 o.order 0 + 1 * up_jet_top 5 o.order 0) = 2 * up_jet_top 4 o.order 0 + 2 * up_jet_top 5 o.order 0 -/ ring))
  --> a : ℕ;  ha : a < up_spins
  --> ⊢ ∑ s ∈ range 2, (seaVariance (seasOf a s) (fun x => 1) (feedbackField o y)).re ≤ 2 / ↑up_seas * ∑ sea ∈ range up_spins, (fun sea => if o.order = 1 then (up_free_variance sea + up_variance_error sea 0 0 0) / 3 else (2 * up_jet_norm 4 o.order) ^ 2 * up_spin_density) sea
  rw [sum_seasOf ha (fun k => (seaVariance k _ _).re) fun _ h => by rw [seaVariance_empty h]; /-> x✝ : Fermi;  h : ↑x✝ = 0  ⊢ Complex.re 0 = 0 -/ rfl]
  --> ⊢ 2 / ↑up_seas * ∑ c ∈ range up_spins, (seaVariance (fermi c) (fun x => 1) (feedbackField o y)).re ≤ …
  exact mul_le_mul_of_nonneg_left (sum_le_sum fun c hc => H.re_seaVariance_le (mem_range.1 hc) o y)
    (by positivity)

/-- One bound serves all the moments on real dipoles. -/
theorem norm_jetMoment_le_top (ho : o ≠ .one) (hj : j ≤ 2) (A : Dipole) (y : Space) :
    ‖jetMoment j o (ofDipole A) (ofSpace y)‖ ≤ up_moment_top :=
  (H.norm_jetMoment_le_size ho hj A y).trans <| (pow_le_pow_left₀
    (((norm_nonneg _).trans (H.norm_jetMoment_le_size ho one_le_two A y)).trans_eq (pow_one _))
    (by cases o <;> simp [Op.order] at ho ⊢) j).trans (pow_le_pow_right₀ (le_max_left ..) hj)

/-- The envelope of the series that imitates the kernel of `W - 1`. -/
theorem norm_kernel_le (ho : o ≠ .laplace) {c : ℂ} (hc : ‖c‖ ≤ 1) (x : Space) :
    ‖jets 7 c o (ofSpace x)‖ ≤ up_kernel_top * exp (-(up_kernel_rate * ‖x‖)) := by
  have top (s hs) := norm_jet_le_top (H.cells s hs) H.rate.le o x
  --> top : ∀ s < 9, ‖jet s o (ofSpace x)‖ ≤ up_jet_top s o.order up_kernel_rate * rexp (-(up_kernel_rate * ‖x‖))
  refine (norm_add_le_of_le (top 7 (by decide)) (norm_mul_le_of_le hc (top 8 (by decide)))).trans ?_
  --> ⊢ up_jet_top 7 o.order up_kernel_rate * rexp (-(up_kernel_rate * ‖x‖)) + 1 * (up_jet_top 8 o.order up_kernel_rate * rexp (-(up_kernel_rate * ‖x‖))) ≤ …
  rw [one_mul, ← add_mul]
  --> ⊢ (up_jet_top 7 o.order up_kernel_rate + up_jet_top 8 o.order up_kernel_rate) * rexp (-(up_kernel_rate * ‖x‖)) ≤ …
  refine mul_le_mul_of_nonneg_right ?_ (exp_nonneg _)
  --> ⊢ up_jet_top 7 o.order up_kernel_rate + up_jet_top 8 o.order up_kernel_rate ≤ up_kernel_top
  cases o
  --> ho : Op.one ≠ Op.laplace
  --> top : ∀ s < 9, ‖jet s Op.one (ofSpace x)‖ ≤ up_jet_top s Op.one.order up_kernel_rate * rexp (-(up_kernel_rate * ‖x‖))
  --> ⊢ up_jet_top 7 Op.one.order up_kernel_rate + up_jet_top 8 Op.one.order up_kernel_rate ≤ up_kernel_top
  exacts [le_max_left .., le_max_right .., absurd rfl ho]

/-- The `L¹` error of the series that imitates the kernel of `W - 1`, and that of its gradient. -/
theorem integral_kernel_sub_le {W : Multiplier} (hW : W.θ = series 3) (ho : o ≠ .laplace) :
    ∫ x, ‖o.act (kernelOf (W.symbol · - 1)) x - jets 7 I o (ofSpace x)‖ ≤
      up_kernel_error W.κ W.height W.rate := by
  have T : Tube W.κ (W.height * gaussian W.rate ·) (W.symbol · - 1) := by
    simpa [W.side_ofSpace, Multiplier.symbol] using
      tube_of_entire (G := (W.side 1 · (ofSpace 0) - 1))
        (β := (W.height * gaussian W.rate ·)) W.κ_pos (by unfold Multiplier.side; /-> ⊢ Differentiable ℂ fun x => Complex.exp (↑1 * W.θ.ofSq (∑ i, (x + (1 / 2) • ofSpace 0) i ^ 2) * I) - 1 -/ fun_prop)
        fun p hp => by simpa using (W.norm_side_le (k := p) (q := ofSpace 0) (by simpa) 1).2
  have d (s hs) :=
    dwindles_dual W.κ_pos le_rfl (div_pos (pow_pos (H.cells s hs).width 2) four_pos) 12
  -- In momentum space, the error is analytic and decays in a tube, and its `L²` norm is small.
  --> d : ∀ s < 9, Dwindles W.κ 12 (up_dual_height s 0 W.κ 12) fun k => ↑((series s).dual.eval k) * ↑(rexp (0 * ‖k‖ ^ 2))
  have D := ((dwindles_of_gaussian T W.rate_pos 12).add_mul (d 7 (by decide)) (-1)).add_mul
    (d 8 (by decide)) (-I)
  --> D : Dwindles W.κ 12 (W.height * rexp (12 ^ 2 / (4 * W.rate)) + up_dual_height 7 0 W.κ 12 + up_dual_height 8 0 W.κ 12) fun x => W.symbol x - 1 + -1 * (↑((series 7).dual.eval x) * ↑(rexp (0 * ‖x‖ ^ 2))) + -I * (↑((series 8).dual.eval x) * ↑(rexp (0 * ‖x‖ ^ 2)))
  have N := D.normLe_symbol H.band o up_kernel_miss fun k => by
    --> k : Space
    --> ⊢ ‖W.symbol k - 1 + -1 * (↑((series 7).dual.eval k) * ↑(rexp (0 * ‖k‖ ^ 2))) + -I * (↑((series 8).dual.eval k) * ↑(rexp (0 * ‖k‖ ^ 2)))‖ ^ 2 = up_kernel_miss ‖k‖
    simp only [up_kernel_miss, up_series_eq, Complex.sq_norm, Complex.normSq_apply]
    simp [Multiplier.symbol, hW, sq, sub_eq_add_neg]
  --> N : NormLe volume (fun k => o.symbol k * (W.symbol k - 1 + -1 * (↑((series 7).dual.eval k) * ↑(rexp (0 * ‖k‖ ^ 2))) + -I * (↑((series 8).dual.eval k) * ↑(rexp (0 * ‖k‖ ^ 2))))) √(∑ i ∈ range up_band_count, up_band_volume o.order i * up_kernel_miss (up_onion_radius up_band_step i) + up_band_error W.κ (W.height * rexp (12 ^ 2 / (4 * W.rate)) + up_dual_height 7 0 W.κ 12 + up_dual_height 8 0 W.κ 12))
  replace D := (o.dwindles_symbol W.κ_pos).mul D 11
  --> D : Dwindles W.κ 11 (2 * rexp W.κ * …) fun x => o.symbol x * (… + …)
  have w := Kick.isSchwartz_kernelOf W.isSymbol.schwartz
  --> w : IsSchwartz (kernelOf fun x => W.symbol x - 1)
  have S := (o.isSchwartz w).sub (H.cells.act_complexSeries 7 o).1
  --> S : IsSchwartz fun x => o.act (kernelOf fun x => W.symbol x - 1) x - jets 7 I o (ofSpace x)
  generalize eG : (fun k => o.symbol k * (_ + _)) = G at N D
  --> G : Space → ℂ
  --> eG : (fun k => o.symbol k * (W.symbol k - 1 + -1 * (↑((series 7).dual.eval k) * ↑(rexp (0 * ‖k‖ ^ 2))) + -I * (↑((series 8).dual.eval k) * ↑(rexp (0 * ‖k‖ ^ 2))))) = G
  --> N : NormLe volume G …;  D : Dwindles W.κ 11 … G
  obtain rfl : hat (fun x => o.act (kernelOf (W.symbol · - 1)) x - jets 7 I o (ofSpace x)) = G := by
    have h (s) (hs : s < 9) := hat_jet (H.cells s (by omega)) o
    --> h : ∀ s < 9, (IsSchwartz fun x => jet s o (ofSpace x)) ∧ (hat fun x => jet s o (ofSpace x)) = fun k => o.symbol k * ↑((series s).dual.eval k)
    ext k
    --> k : Space
    --> ⊢ hat (fun x => o.act (kernelOf fun x => W.symbol x - 1) x - jets 7 I o (ofSpace x)) k = G k
    rw [hat_sub (o.isSchwartz w).integrable (H.cells.act_complexSeries 7 o).1.integrable]
    --> ⊢ hat (o.act (kernelOf fun x => W.symbol x - 1)) k - hat (fun x => jets 7 I o (ofSpace x)) k = G k
    simp [← eG, jets, hat_add (h 7 _).1.integrable ((h 8 _).1.const_mul I).integrable,
      hat_const_mul, h, o.hat_act w, Kick.hat_kernelOf W.isSymbol.schwartz, W.isSymbol.even]
    --> ⊢ o.symbol k * (W.symbol k - 1) - (o.symbol k * ↑((series 7).dual.eval k) + I * (o.symbol k * ↑((series 8).dual.eval k))) = o.symbol k * (W.symbol k - 1 + -↑((series 7).dual.eval k) + -(I * ↑((series 8).dual.eval k)))
    ring
  -- So in space it is small near the origin, by Plancherel, and exponentially small far away.
  refine (integralLe_of_normLe (normLe_of_hat S (N.mono ?_)) W.κ_pos H.radius
    fun x => ?_).integral_le fun _ => norm_nonneg _
  · cases o
    --> ho : Op.one ≠ Op.laplace
    --> S : IsSchwartz fun x => Op.one.act (kernelOf fun x => W.symbol x - 1) x - jets 7 I Op.one (ofSpace x)
    --> eG : (fun k => Op.one.symbol k * …) = hat fun x => Op.one.act (kernelOf fun x => W.symbol x - 1) x - jets 7 I Op.one (ofSpace x)
    --> N : NormLe volume (hat fun x => Op.one.act (kernelOf fun x => W.symbol x - 1) x - jets 7 I Op.one (ofSpace x)) √(∑ i ∈ range up_band_count, up_band_volume Op.one.order i * … + …)
    --> D : Dwindles W.κ 11 … (hat fun x => Op.one.act (kernelOf fun x => W.symbol x - 1) x - jets 7 I Op.one (ofSpace x))
    --> ⊢ (long)
    exacts [le_max_left .., le_max_right .., absurd rfl ho]
  --> x : Space
  --> ⊢ … ≤ 2 * rexp W.κ * (W.height * rexp (12 ^ 2 / (4 * W.rate)) + up_dual_height 7 0 W.κ 12 + up_dual_height 8 0 W.κ 12) * (8 * π / 11 ^ 3) / (2 * π) ^ 3 * rexp (-(W.κ * ‖x‖))
  · rw [eq_hat_hat S x]
    --> ⊢ ‖↑((2 * π) ^ 3)⁻¹ * hat (hat fun x => …) (-x)‖ ≤ …
    exact (norm_mul_le_of_le (Complex.norm_of_nonneg (by positivity)).le
      (D.norm_hat_le (Dwindles.mass (by simp) _) _)).trans_eq (by rw [norm_neg]; /-> ⊢ ((2 * π) ^ 3)⁻¹ * (… * rexp (-(W.κ * ‖x‖))) = 2 * rexp W.κ * (W.height * rexp (12 ^ 2 / (4 * W.rate)) + up_dual_height 7 0 W.κ 12 + up_dual_height 8 0 W.κ 12) * (8 * π / 11 ^ 3) / (2 * π) ^ 3 * rexp (-(W.κ * ‖x‖)) -/ ring)

end TopChecks

end Jellium.TwoSided.Kinetic

end Jellium.Upper.TwoSided.Kinetic.Fit

section Jellium.Upper.TwoSided.Kinetic.Integrand

/-!
# The kinetic energy of the feedback, as an integral over triangles

The corners are the two ends of a dipole, and the point to which the multiplier moves both. In the
term `oneMoved` the ket stays where it is, and the rest is `bothMoved`.

We replace the kernel of `W - 1` by series 7 and 8, and the result is
`TopChecks.feedbackKinetic_le`.
-/

open MeasureTheory Real Finset Numerics Jellium.Math Jellium.Kick Jellium.Growth Jellium.Meter
open Jellium.Dipoles (bySpins RigidMotion)
open Complex (I)
open scoped Shortcuts ComplexConjugate

namespace Jellium.TwoSided.Kinetic

/-- The square of the feedback at `p` and its product with the momentum, if the bra moves there. -/
noncomputable def arm (A : ComplexEnds) (p : ComplexPoint) : ℂ :=
  jets 7 (-I) .one (p - A.2) * (∑ k, jetMoment 2 (.axis k) A p) / 2 +
    I * ∑ k, jets 7 (-I) (.axis k) (p - A.2) * jetMoment 1 (.axis k) A p

/-- The term in which both ends move to `p`. -/
noncomputable def bothMoved (A : ComplexEnds) (p : ComplexPoint) : ℂ :=
  jets 7 I .one (p - A.1) * arm A p

/-- The terms in which one end moves to the other. -/
noncomputable def oneMoved (A : ComplexEnds) : ℂ :=
  2 * arm A A.1 + I * (jets 7 (-I) .one (A.1 - A.2) * jetMoment 1 .laplace A A.1)

/-- All that the dipole `x` contributes. -/
noncomputable def dipoleEnergy (x : Space) : ℂ :=
  oneMoved (ofDipole (centred x)) + ∫ y, bothMoved (ofDipole (centred x)) (ofSpace y)

/-- In `L¹`, `a` is within `ε` of `a'`, whose norm is at most `m`. -/
structure IsFit (ε m : ℝ) (a a' : Space → ℂ) : Prop where
  left : Integrable a
  right : Integrable a'
  close : ∫ x, ‖a x - a' x‖ ≤ ε
  size : ∫ x, ‖a' x‖ ≤ m

/-- Within `ε`, `z` is a single plus a double integral. -/
structure Splits (z : ℂ) (ε : ℝ) (f : Space → ℂ) (F : Space × Space → ℂ) : Prop where
  single : Integrable f
  double : Integrable F (volume.prod volume)
  close : ‖z - ((∫ t, f t) + ∫ p, F p ∂volume.prod volume)‖ ≤ ε

variable {kF : ℕ → Fermi} {K : Bool → ℝ} {z z' c : ℂ} {ε ε' m M : ℝ} {a a' b b' f f' ℓ : Space → ℂ}
  {F F' Γ : Space × Space → ℂ}

theorem Splits.add (h : Splits z ε f F) (h' : Splits z' ε' f' F') :
    Splits (z + z') (ε + ε') (fun t => f t + f' t) fun p => F p + F' p :=
  ⟨h.1.add h'.1, h.2.add h'.2, by
    --> ⊢ ‖z + z' - ((∫ (t : Space), f t + f' t) + ∫ (p : Space × Space), F p + F' p ∂volume.prod volume)‖ ≤ ε + ε'
    rw [integral_add h.1 h'.1, integral_add h.2 h'.2, add_add_add_comm, add_sub_add_comm]
    --> ⊢ ‖z - ((∫ (a : Space), f a) + ∫ (a : Space × Space), F a ∂volume.prod volume) + (z' - ((∫ (a : Space), f' a) + ∫ (a : Space × Space), F' a ∂volume.prod volume))‖ ≤ ε + ε'
    exact norm_add_le_of_le h.3 h'.3⟩

theorem Splits.mul (h : Splits z ε f F) (c : ℂ) : Splits (c * z) (‖c‖ * ε) (c * f ·) (c * F ·) :=
  ⟨h.1.const_mul c, h.2.const_mul c, by
    --> ⊢ ‖c * z - ((∫ (t : Space), c * f t) + ∫ (p : Space × Space), c * F p ∂volume.prod volume)‖ ≤ ‖c‖ * ε
    rw [integral_const_mul, integral_const_mul, ← mul_add, ← mul_sub]
    --> ⊢ ‖c * (z - ((∫ (a : Space), f a) + ∫ (a : Space × Space), F a ∂volume.prod volume))‖ ≤ ‖c‖ * ε
    exact norm_mul_le_of_le le_rfl h.3⟩

/-- The kernel is bounded, so a sandwich changes little if both functions are replaced by their
fits. -/
theorem splits_sandwich (ha : IsFit ε m a a') (hb : IsFit ε m b b') (hΓ : Continuous Γ)
    (hM : ∀ A, ‖Γ A‖ ≤ M) (c : ℂ) (hc : ‖c‖ ≤ 2 := by simp) :
    Splits (sandwich c a b Γ) (ε * (2 + 2 * m + ε) * M) (fun t => conj (b' t) * (c * Γ (0, -t)))
      fun p => conj (b' p.1) * a' p.2 * Γ (-p.2, -p.1) := by
  have M₀ := (norm_nonneg _).trans (hM 0)
  --> M₀ : 0 ≤ M
  have cj {b : Space → ℂ} (h : Integrable b) : Integrable fun t => conj (b t) :=
    Complex.conjCLE.integrable_comp_iff.2 h
  have i₁ {b} (h) := (cj (b := b) h).mul_bdd (g := fun t => c * Γ (0, -t)) (by fun_prop)
    (.of_forall fun _ => norm_mul_le_of_le hc (hM _))
  --> i₁ : ∀ {b : Space → ℂ}, Integrable b volume → Integrable (fun x => (starRingEnd ℂ) (b x) * (c * Γ (0, -x))) volume
  have i₂ {a b : Space → ℂ} (ha : Integrable a) (h) := ((cj (b := b) h).mul_prod ha).mul_bdd
    (g := fun p => Γ (-p.2, -p.1)) (by fun_prop) (.of_forall fun _ => hM _)
  -- The ket either stays or moves, which gives a single and a double integral.
  --> i₂ : ∀ {a b : Space → ℂ}, Integrable a volume → Integrable b volume → Integrable (fun x => (starRingEnd ℂ) (b x.1) * a x.2 * Γ (-x.2, -x.1)) (volume.prod volume)
  have e := integral_add (i₁ hb.1) (i₂ ha.1 hb.1).integral_prod_left
  --> e : ∫ (a_1 : Space), (starRingEnd ℂ) (b a_1) * (c * Γ (0, -a_1)) + ∫ (y : Space), (starRingEnd ℂ) (b (a_1, y).1) * a (a_1, y).2 * Γ (-(a_1, y).2, -(a_1, y).1) ∂volume = (∫ (a : Space), (starRingEnd ℂ) (b a) * (c * Γ (0, -a))) + ∫ (a_1 : Space), ∫ (y : Space), (starRingEnd ℂ) (b (a_1, y).1) * a (a_1, y).2 * Γ (-(a_1, y).2, -(a_1, y).1) ∂volume
  rw [← integral_prod _ (i₂ ha.1 hb.1)] at e
  --> e : … = … + ∫ (z : Space × Space), (starRingEnd ℂ) (b z.1) * a z.2 * Γ (-z.2, -z.1) ∂volume.prod volume
  conv_lhs at e => simp only [mul_assoc, integral_const_mul, ← mul_add]
  --> e : ∫ (a_1 : Space), (starRingEnd ℂ) (b a_1) * (c * Γ (0, -a_1) + ∫ (a_2 : Space), a a_2 * Γ (-a_2, -a_1) ∂volume) = …
  refine ⟨i₁ hb.2, i₂ ha.2 hb.2, ?_⟩
  --> ⊢ ‖sandwich c a b Γ - ((∫ (t : Space), …) + ∫ (p : Space × Space), … ∂volume.prod volume)‖ ≤ ε * (2 + 2 * m + ε) * M
  rw [sandwich, e, add_sub_add_comm, ← integral_sub (i₁ hb.1) (i₁ hb.2),
    ← integral_sub (i₂ ha.1 hb.1) (i₂ ha.2 hb.2)]
  --> ⊢ ‖(∫ (a : Space), (starRingEnd ℂ) (b a) * (c * Γ (0, -a)) - (starRingEnd ℂ) (b' a) * (c * Γ (0, -a))) + ∫ (a_1 : Space × Space), (starRingEnd ℂ) (b a_1.1) * a a_1.2 * Γ (-a_1.2, -a_1.1) - (starRingEnd ℂ) (b' a_1.1) * a' a_1.2 * Γ (-a_1.2, -a_1.1) ∂volume.prod volume‖ ≤ ε * (2 + 2 * m + ε) * M
  simp only [← sub_mul]
  -- Replace one kernel at a time by its fit. As `Γ` is bounded, the errors count in `L¹`.
  --> ⊢ ‖(∫ (a : Space), ((starRingEnd ℂ) (b a) - (starRingEnd ℂ) (b' a)) * (c * Γ (0, -a))) + ∫ (a_1 : Space × Space), ((starRingEnd ℂ) (b a_1.1) * a a_1.2 - …) * Γ (-a_1.2, -a_1.1) ∂volume.prod volume‖ ≤ ε * (2 + 2 * m + ε) * M
  have da : Integrable fun x => ‖a x - a' x‖ := (ha.1.sub ha.2).norm
  have db : Integrable fun x => ‖b x - b' x‖ := (hb.1.sub hb.2).norm
  have d (t) : ‖conj (b t) - conj (b' t)‖ ≤ ‖b t - b' t‖ := by rw [← map_sub, Complex.norm_conj]
  have p := db.mul_prod (ha.2.norm.fun_add da)
  --> p : Integrable (fun z => ‖b z.1 - b' z.1‖ * (‖a' z.2‖ + ‖a z.2 - a' z.2‖)) (volume.prod volume)
  have q := hb.2.norm.mul_prod da
  --> q : Integrable (fun z => ‖b' z.1‖ * ‖a z.2 - a' z.2‖) (volume.prod volume)
  refine (norm_add_le_of_le
    (norm_integral_le_of_norm_le (db.mul_const _)
      (.of_forall fun t => norm_mul_le_of_le (d t) (norm_mul_le_of_le hc (hM _))))
    (norm_integral_le_of_norm_le ((p.fun_add q).mul_const M) (.of_forall fun p =>
      norm_mul_le_of_le (le_of_eq_of_le (by ring_nf)
        (norm_add_le_of_le (norm_mul_le_of_le (d p.1) (norm_le_norm_add_norm_sub' (a p.2) (a' p.2)))
          (norm_mul_le_of_le (Complex.norm_conj (b' p.1)).le le_rfl))) (hM _)))).trans ?_
  --> ⊢ (∫ (x : Space), ‖b x - b' x‖ * (2 * M)) + ∫ (x : Space × Space), (‖b x.1 - b' x.1‖ * (‖a' x.2‖ + ‖a x.2 - a' x.2‖) + ‖b' x.1‖ * ‖a x.2 - a' x.2‖) * M ∂volume.prod volume ≤ ε * (2 + 2 * m + ε) * M
  rw [integral_mul_const, integral_mul_const, integral_add p q,
    integral_prod_mul (fun x => ‖b x - b' x‖) fun x => ‖a' x‖ + ‖a x - a' x‖,
    integral_prod_mul (‖b' ·‖) fun x => ‖a x - a' x‖, integral_add ha.2.norm da]
  --> ⊢ (∫ (a : Space), ‖b a - b' a‖) * (2 * M) + ((∫ (x : Space), ‖b x - b' x‖ ∂volume) * ((∫ (a : Space), ‖a' a‖) + ∫ (a_1 : Space), ‖a a_1 - a' a_1‖) + (∫ (x : Space), ‖b' x‖ ∂volume) * ∫ (y : Space), ‖a y - a' y‖ ∂volume) * M ≤ ε * (2 + 2 * m + ε) * M
  have ε₀ : 0 ≤ ε := le_trans (by positivity) ha.3
  linear_combination M * (2 * hb.3 + mul_le_mul hb.3 (add_le_add ha.4 ha.3) (by positivity) ε₀ +
    mul_le_mul_of_nonneg hb.4 ha.3 (by positivity) ε₀)

/-- A sandwich is linear in bounded kernels. -/
theorem sandwich_sum {ι : Type} {s : Finset ι} {Γ : ι → Dipole → ℂ} (ha : Integrable a)
    (hb : Integrable b) (hΓ : ∀ i, Continuous (Γ i)) (h : ∀ i, ∃ M, ∀ A, ‖Γ i A‖ ≤ M) :
    sandwich c a b (∑ i ∈ s, Γ i ·) = ∑ i ∈ s, sandwich c a b (Γ i) := by
  choose M hM using h
  --> M : ι → ℝ;  hM : ∀ (i : ι) (A : Dipole), ‖Γ i A‖ ≤ M i
  have inner (t) := integral_finsetSum s fun i _ =>
    ha.mul_bdd (g := fun x => Γ i (-x, -t)) (by fun_prop) (.of_forall fun _ => hM i _)
  --> inner : ∀ (t : Space), ∫ (a_1 : Space), ∑ i ∈ s, a a_1 * Γ i (-a_1, -t) = ∑ i ∈ s, ∫ (a_1 : Space), a a_1 * Γ i (-a_1, -t)
  simp only [sandwich, mul_sum, inner, ← sum_add_distrib]
  --> ⊢ ∫ (t : Space), ∑ i ∈ s, (starRingEnd ℂ) (b t) * (c * Γ i (0, -t) + ∫ (a_1 : Space), a a_1 * Γ i (-a_1, -t)) = ∑ i ∈ s, ∫ (t : Space), (starRingEnd ℂ) (b t) * (c * Γ i (0, -t) + ∫ (s : Space), a s * Γ i (-s, -t))
  exact integral_finsetSum s fun i _ => (Complex.conjCLE.integrable_comp_iff.2 hb).mul_bdd
    (.fun_add (by fun_prop) (ha.1.comp_snd.fun_mul (g := fun p : Dipole => Γ i (-p.2, -p.1))
      (by fun_prop)).integral_prod_right')
    (.of_forall fun _ => norm_add_le_of_le (norm_mul_le_of_le le_rfl (hM ..))
      (norm_integral_le_of_norm_le (ha.norm.mul_const (M i))
        (.of_forall fun _ => norm_mul_le_of_le le_rfl (hM ..))))

/-- The integrand is invariant under rigid motions. -/
theorem HasSeries.bothMoved_motion (H : HasSeries) (g : RigidMotion) (A : Dipole) :
    oneMoved (ofDipole (g A.1, g A.2)) = oneMoved (ofDipole A) ∧
    ∀ y, bothMoved (ofDipole (g A.1, g A.2)) (ofSpace (g y)) =
      bothMoved (ofDipole A) (ofSpace y) := by
  have h := H.jetMoment_motion g A
  --> h : ∀ (y : Space), have M := fun j o => jetMoment j o (ofDipole A) (ofSpace y); have M' := fun j o => jetMoment j o (ofDipole (g A.1, g A.2)) (ofSpace (g y)); M' 1 Op.laplace = M 1 Op.laplace ∧ ∑ k, M' 2 (Op.axis k) = ∑ k, M 2 (Op.axis k) ∧ ∀ (v : Space), ∑ k, ↑(((AffineIsometryEquiv.linearIsometryEquiv g) v).ofLp k) * M' 1 (Op.axis k) = ∑ k, ↑(v.ofLp k) * M 1 (Op.axis k)
  simp only [ofDipole] at h
  simp only [oneMoved, bothMoved, arm, ofDipole, ← ofSpace_sub, Dipoles.motion_sub,
    g.symm_apply_apply, jets_axis, mul_right_comm _ (2 * _ : ℂ), ← sum_mul, h,
    (jets_congr (LinearIsometryEquiv.norm_map ..)).1, TwoSided.Radial.eval,
    LinearIsometryEquiv.norm_map, implies_true, and_self]

theorem HasSeries.continuous_realMoment (H : HasSeries) (h : IsSchwartz ℓ) (j : ℕ) :
    Continuous (realMoment kF j ℓ) := by
  have c := h.continuous
  --> c : Continuous ℓ
  exact (differentiable_iteratedDeriv (E := ComplexEnds × ℂ)
    (F := fun p z => insertion kF p.1 (z * p.2) fun t => z * (ℓ t + conj (ℓ t)))
    (H.differentiable_insertion (isEntireField_source h (by fun_prop)) (by fun_prop)
      (by fun_prop)) j).continuous.comp
    (f := fun A : Dipole => ((ofSpace A.1, ofSpace A.2), ℓ A.1 + conj (ℓ A.2))) (by fun_prop)

/-- The moments are bounded, wherever the ends of the dipole are. -/
theorem HeightChecks.bounded_realMoment (H : HeightChecks) (h : IsSchwartz ℓ) (j : ℕ) :
    ∃ M, ∀ A, ‖realMoment kF j ℓ A‖ ≤ M := by
  have F := isEntireField_source h (differentiable_fun_id (𝕜 := ℂ) (E := ℂ))
  --> F : IsEntireField fun x t => x * (ℓ t + (starRingEnd ℂ) (ℓ t))
  obtain ⟨⟨B, hB⟩, C, hC, le⟩ := And.intro h.bounded F.exp_sub_one.exists_integral_le
  --> B : ℝ;  hB : ∀ (x : Space), ‖ℓ x‖ ≤ B;  C : ℂ → ℝ;  hC : Continuous C
  --> le : ∀ (x : ℂ), ∫ (t : Space), ‖Complex.exp (x * (ℓ t + (starRingEnd ℂ) (ℓ t))) - 1‖ ≤ C x
  obtain ⟨Λ, hΛ⟩ := exists_le_of_norm_le hC 1
  --> Λ : ℝ;  hΛ : ∀ (x : ℂ), ‖x‖ ≤ 1 → C x ≤ Λ
  have real (A) : EndsInStrip 0 (ofDipole A) := by simp [EndsInStrip, ofDipole]
  have det (A z hz s) (hs : s < 9) :=
    have i := (H.cells.isEntireField_kick (differentiable_const (ofDipole A)) F s hs).integrable z
    norm_complexMoment_le (kF := kF s) i
      ((detLe_compress i (F.exp_sub_one.integrable z).norm fun t => by
        --> A : Space × Space;  z : ℂ;  hz : ‖z‖ ≤ 1;  s : ℕ;  hs : s < 9
        --> i : Integrable (fun t => complexKick (series s).extend (ofDipole A) t * Complex.exp (z * (ℓ t + (starRingEnd ℂ) (ℓ t))) - 1) volume
        --> t : Space
        --> ⊢ ‖complexKick (series s).extend (ofDipole A) t * Complex.exp (z * (ℓ t + (starRingEnd ℂ) (ℓ t)))‖ ≤ 1 + ‖Complex.exp (z * (ℓ t + (starRingEnd ℂ) (ℓ t))) - 1‖
        rw [norm_mul, (H.cells.continues s hs).kick_ofDipole, norm_dipoleKick, one_mul]
        --> ⊢ ‖Complex.exp (z * (ℓ t + (starRingEnd ℂ) (ℓ t)))‖ ≤ 1 + ‖Complex.exp (z * (ℓ t + (starRingEnd ℂ) (ℓ t))) - 1‖
        exact (norm_le_norm_add_norm_sub' _ 1).trans_eq (by rw [norm_one])).mono
        (mul_le_mul_of_nonneg_right ((le z).trans (hΛ z hz)) fermiKernel_zero_nonneg)) (real A)
  --> det : ∀ (A : Space × Space) (z : ℂ), ‖z‖ ≤ 1 → ∀ s < 9, ‖seaDet ↑(kF s) fun x => complexKick (series s).extend (ofDipole A) x * Complex.exp (z * (ℓ x + (starRingEnd ℂ) (ℓ x)))‖ ≤ rexp (Λ * fermiKernel (↑(kF s)) 0) ∧ ‖complexMoment (↑(kF s)) (fun x => complexKick (series s).extend (ofDipole A) x * Complex.exp (z * (ℓ x + (starRingEnd ℂ) (ℓ x)))) (ofDipole A)‖ ≤ holeSize 0 * rexp (Λ * fermiKernel (↑(kF s)) 0 + 1)
  exact ⟨_, fun A => Complex.norm_iteratedDeriv_le_of_forall_mem_sphere_norm_le j one_pos
    (H.cells.differentiable_insertion F (differentiable_const _) (by fun_prop)).diffContOnCl
    fun z hz =>
      have hz := (mem_sphere_zero_iff_norm.1 hz).le
      norm_mul_le_of_le (norm_mul_le_of_le (H.norm_damping_le (real A)) (norm_mul_le_of_le
        ((Complex.norm_exp_le_exp_norm _).trans (exp_le_exp.2 (norm_mul_le_of_le hz
          (norm_add_le_of_le (hB _) ((Complex.norm_conj _).trans_le (hB _))))))
        (norm_mul_le_of_le (det A z hz 0 (by decide)).2 (det A z hz 1 (by decide)).1))) le_rfl⟩

/-- The spins give a mean, and the three second derivatives add up to the Laplacian. -/
theorem HeightChecks.feedbackKinetic_eq (H : HeightChecks)
    {w : Space → ℂ} (hw : IsSchwartz w) (hK : AreSeas K) :
    6 * π ^ 2 * up_majority * feedbackKinetic K (bySpins fun s => (series s).eval) (series 2).eval
        (complexSeries 4) (fun _ => w) =
      let M (j o A) := jetMoment j o (ofDipole A) (ofSpace 0)
      (∑ k, (2⁻¹ * sandwich 2 w w (M 2 (.axis k)) + I * sandwich 2 w (slant k w) (M 1 (.axis k))) +
        I * sandwich 1 0 w (M 1 .laplace)).re := by
  have L (o) := H.cells.act_complexSeries 4 o
  --> L : ∀ (o : Op), (IsSchwartz fun x => jets 4 I o (ofSpace x)) ∧ o.act (complexSeries 4) = fun x => jets 4 I o (ofSpace x)
  have S (k) : IsSchwartz fun t => slant k (slant k (complexSeries 4)) (-t) :=
    (isSchwartz_slant ((L _).1.congr (congrFun (L (.axis k)).2.symm)) k).elim fun g h =>
      ⟨g.compCLMOfContinuousLinearEquiv ℝ (.neg ℝ), funext fun t => congrFun h (-t)⟩
  -- The sandwiches are linear, so the mean over spins and the sum over axes pass through them.
  have scale (r : ℝ) (c a b Γ) : sandwich c a b (r * Γ ·) = r * sandwich c a b Γ := by
    simp only [sandwich, mul_left_comm _ (r : ℂ), integral_const_mul, ← mul_add]
  have mean {a b} (ha : Integrable a) (hb : IsSchwartz b) (c j o) :
      sandwich c a b (fun A => jetMoment j o (ofDipole A) (ofSpace 0)) =
        spinMean fun kF =>
          sandwich c a b (realMoment kF j fun t => o.act (complexSeries 4) (-t)) := by
    have h := H.cells.isSchwartz_shift o 0
    --> h : IsSchwartz fun t => jets 4 I o (ofSpace (0 - t))
    simp only [jetMoment_ofSpace, spinMean, scale]
    --> ⊢ (↑up_spin_share * sandwich c a b fun x => ∑ x_1 ∈ range up_spins, realMoment (seasOf x_1) j (fun t => jets 4 I o (ofSpace (0 - t))) x) = ↑up_spin_share * ∑ x ∈ range up_spins, sandwich c a b (realMoment (seasOf x) j …)
    rw [sandwich_sum ha hb.integrable (fun _ => H.cells.continuous_realMoment h j)
      fun _ => H.bounded_realMoment h j]
    --> ⊢ ↑up_spin_share * ∑ i ∈ range up_spins, sandwich c a b (realMoment (seasOf i) j fun t => jets 4 I o (ofSpace (0 - t))) = …
    simp only [zero_sub, (L o).2]
  have lap (kF) := sandwich_sum (s := univ) (c := 1) (integrable_zero ..) hw.integrable
    (fun k => H.cells.continuous_realMoment (kF := kF) (S k) 1)
    fun k => H.bounded_realMoment (S k) 1
  --> lap : ∀ (kF : ℕ → Fermi), (sandwich 1 0 w fun x => ∑ i, realMoment kF 1 (fun t => slant i (slant i (complexSeries 4)) (-t)) x) = ∑ i, sandwich 1 0 w (realMoment kF 1 fun t => slant i (slant i (complexSeries 4)) (-t))
  have e (kF A) := ((H.cells.realMoment_sum (kF := kF) S A).choose_spec fun _ => 1).1
  --> e : ∀ (kF : ℕ → Fermi) (A : Dipole), realMoment kF 1 (fun x => ∑ i, ↑1 * slant i (slant i (complexSeries 4)) (-x)) A = ∑ i, ↑1 * realMoment kF 1 (fun t => slant i (slant i (complexSeries 4)) (-t)) A
  simp only [Complex.ofReal_one, one_mul] at e
  --> e : ∀ (kF : ℕ → Fermi) (A : Dipole), realMoment kF 1 (fun x => ∑ x_1, slant x_1 (slant x_1 (complexSeries 4)) (-x)) A = ∑ x, realMoment kF 1 (fun t => slant x (slant x (complexSeries 4)) (-t)) A
  simp only [← e] at lap
  -- We need only the spins that have a number, and compare their terms one by one.
  --> lap : ∀ (kF : ℕ → Fermi), (sandwich 1 0 w fun x => realMoment kF 1 (fun x => ∑ x_1, slant x_1 (slant x_1 (complexSeries 4)) (-x)) x) = …
  rw [mul_assoc, feedbackKinetic,
    hK.sum_eq (fun K σ =>
        letI M := fieldMoment K (bySpins fun s => (series s).eval) (series 2).eval σ
        ∑ k,
          letI f := slant k (complexSeries 4)
          (feedbackForm w k (M 2 (f <| -·)) (M 1 (f <| -·)) (M 1 (slant k f <| -·))).re)
      (by unfold fieldMoment generator; simp [bySpins])
      fun K h => by unfold fieldMoment generator; /-> hK : AreSeas K✝;  h : K true = 0  ⊢ (long) -/ simp [h, seaMoment_empty, feedbackForm, sandwich]]
  simp only [mean hw.integrable hw, mean hw.integrable (isSchwartz_slant hw _),
    mean (integrable_zero ..) hw, Op.act, lap, feedbackForm,
    fun kF j ℓ => funext (H.cells.fieldMoment_eq (kF := kF) (j := j) (ℓ := ℓ)), scale,
    ← Complex.re_sum, ← Complex.re_ofReal_mul]
  simp only [spinMean, Fin.sum_univ_three, mul_sum, ← sum_add_distrib]
  congr! 2
  --> x✝ : ℕ;  a✝ : x✝ ∈ range up_spins  ⊢ (long)
  have := Complex.ofReal_ne_zero.2 pi_ne_zero
  --> this : ↑π ≠ 0  ⊢ (long)
  push_cast [ν_eq]
  field

/-- The kinetic energy of the feedback, as an integral over dipoles. -/
theorem TopChecks.feedbackKinetic_le (H : TopChecks)
    {W : Multiplier} (hW : W.θ = series 3) (hK : AreSeas K) :
    6 * π ^ 2 * up_majority * feedbackKinetic K (bySpins fun s => (series s).eval) (series 2).eval
        (complexSeries 4) (fun _ => kernelOf (W.symbol · - 1)) ≤
      (∫ x, dipoleEnergy x).re + up_kernel_loss (up_kernel_error W.κ W.height W.rate) := by
  have w := Kick.isSchwartz_kernelOf W.isSymbol.schwartz
  --> w : IsSchwartz (kernelOf fun x => W.symbol x - 1)
  have m := Dwindles.mass H.rate up_kernel_top
  --> m : Integrable (fun x => up_kernel_top * rexp (-(up_kernel_rate * ‖x‖))) volume ∧ ∫ (x : Space), up_kernel_top * rexp (-(up_kernel_rate * ‖x‖)) ≤ up_kernel_top * (8 * π / up_kernel_rate ^ 3)
  have fit (o) (ho : o ≠ Op.laplace) := IsFit.mk (o.isSchwartz w).integrable
    (H.cells.act_complexSeries 7 o).1.integrable (H.integral_kernel_sub_le hW ho)
    (IntegralLe.integral_le ⟨_, m.1, H.norm_kernel_le ho (by simp), m.2⟩ fun _ => norm_nonneg _)
  --> fit : ∀ (o : Op), o ≠ Op.laplace → IsFit (up_kernel_error W.κ W.height W.rate) (up_kernel_top * (8 * π / up_kernel_rate ^ 3)) (o.act (kernelOf fun x => W.symbol x - 1)) fun x => jets 7 I o (ofSpace x)
  have f := fit .one (by simp)
  --> f : IsFit (up_kernel_error W.κ W.height W.rate) (up_kernel_top * (8 * π / up_kernel_rate ^ 3)) (Op.one.act (kernelOf fun x => W.symbol x - 1)) fun x => jets 7 I Op.one (ofSpace x)
  have c (j o) : Continuous fun A => jetMoment j o (ofDipole A) (ofSpace 0) :=
    (H.cells.differentiable_jetMoment differentiable_id (differentiable_const _)).continuous.comp
      (f := fun A : Dipole => (ofSpace A.1, ofSpace A.2)) (by fun_prop)
  have top (j o) (h : o ≠ Op.one ∧ j ≤ 2) (A) := H.norm_jetMoment_le_top h.1 h.2 A 0
  -- Fit the kernels in each term: `f²/2` and `f · p` for the three axes, and the divergence of `f`.
  --> top : ∀ (j : ℕ) (o : Op), o ≠ Op.one ∧ j ≤ 2 → ∀ (A : Dipole), ‖jetMoment j o (ofDipole A) (ofSpace 0)‖ ≤ up_moment_top
  have S (k) := ((splits_sandwich f f (c _ _) (top 2 (.axis k) (by simp)) 2).mul 2⁻¹).add
    ((splits_sandwich f (fit (.axis k) (by simp)) (c _ _) (top 1 (.axis k) (by simp)) 2).mul I)
  have zero (a : Space → ℂ) : ∫ _ : Space, ‖(0 : ℂ)‖ ≤ ∫ x, ‖a x‖ := by simp; /-> ⊢ 0 ≤ ∫ (x : Space), ‖a x‖ -/ positivity
  --> zero : ∀ (a : Space → ℂ), ∫ (x : Space), ‖0‖ ≤ ∫ (x : Space), ‖a x‖
  have T := (((S 0).add (S 1)).add (S 2)).add ((splits_sandwich (a := 0) (a' := 0)
    ⟨by simp, by simp, by simpa using (zero _).trans f.3, (zero _).trans f.4⟩ f (c _ _)
    (top 1 .laplace (by simp)) 1).mul I)
  rw [H.feedbackKinetic_eq w hK, ← sub_le_iff_le_add']
  --> ⊢ (have M := fun j o A => jetMoment j o (ofDipole A) (ofSpace 0); (∑ k, (2⁻¹ * sandwich 2 (kernelOf fun x => W.symbol x - 1) (kernelOf fun x => W.symbol x - 1) (M 2 (Op.axis k)) + I * sandwich 2 (kernelOf fun x => W.symbol x - 1) (slant k (kernelOf fun x => W.symbol x - 1)) (M 1 (Op.axis k))) + I * sandwich 1 0 (kernelOf fun x => W.symbol x - 1) (M 1 Op.laplace)).re) - (∫ (x : Space), dipoleEnergy x).re ≤ …
  simp only [Fin.sum_univ_three, ← Complex.sub_re]
  -- Then move the origin from the point where the force acts to the middle of the dipole.
  have key {z ε f F} (h : Splits z ε f F) (e : ∀ t, f t = oneMoved (ofDipole (0, -t)))
      (e' : ∀ p, F p = bothMoved (ofDipole (-p.2, -p.1)) (ofSpace 0)) :
      ‖z - ∫ x, dipoleEnergy x‖ ≤ ε := by
    have shear := measurePreserving_add_prod (volume : Measure Space) volume
    --> shear : MeasurePreserving (fun z => (z.1 + z.2, z.2)) (volume.prod volume) (volume.prod volume)
    have i := shear.integrable_comp_of_integrable h.2
    --> i : Integrable (F ∘ fun z => (z.1 + z.2, z.2)) (volume.prod volume)
    refine le_of_eq_of_le (congrArg (‖z - ·‖) ?_) h.3
    --> ⊢ ∫ (x : Space), dipoleEnergy x = (∫ (t : Space), f t) + ∫ (p : Space × Space), F p ∂volume.prod volume
    rw [← shear.map_eq, integral_map shear.1.aemeasurable (shear.map_eq.symm ▸ h.2.1),
      ← Function.comp_def F, integral_prod _ i, ← integral_add h.1 i.integral_prod_left]
    --> ⊢ ∫ (x : Space), dipoleEnergy x = ∫ (a : Space), f a + ∫ (y : Space), (F ∘ fun z => (z.1 + z.2, z.2)) (a, y)
    have move (x y) := H.cells.bothMoved_motion (.constVAdd ℝ Space (-y)) (centred x)
    refine congrArg (integral _) (funext fun x =>
      congrArg₂ _ ?_ ((integral_add_right_eq_self _ (centred x).1).symm.trans
        (congrArg (integral _) (funext fun s => ?_))))
    --> x : Space  ⊢ oneMoved (ofDipole (centred x)) = f x
    · rw [e, ← (move x (centred x).1).1]
      --> ⊢ oneMoved (ofDipole ((AffineIsometryEquiv.constVAdd ℝ Space (-(centred x).1)) (centred x).1, (AffineIsometryEquiv.constVAdd ℝ Space (-(centred x).1)) (centred x).2)) = oneMoved (ofDipole (0, -x))
      congr 3 <;> simp [centred]; /-> ⊢ -(2⁻¹ • x) + -(2⁻¹ • x) = -x -/ module
    --> x s : Space
    --> ⊢ bothMoved (ofDipole (centred x)) (ofSpace (s + (centred x).1)) = (F ∘ fun z => (z.1 + z.2, z.2)) (x, s)
    · rw [Function.comp, e', ← (move x (s + (centred x).1)).2]
      --> ⊢ bothMoved (ofDipole ((AffineIsometryEquiv.constVAdd ℝ Space (-(s + (centred x).1))) (centred x).1, (AffineIsometryEquiv.constVAdd ℝ Space (-(s + (centred x).1))) (centred x).2)) (ofSpace ((AffineIsometryEquiv.constVAdd ℝ Space (-(s + (centred x).1))) (s + (centred x).1))) = bothMoved (ofDipole (-((x, s).1 + (x, s).2, (x, s).2).2, -((x, s).1 + (x, s).2, (x, s).2).1)) (ofSpace 0)
      congr 2 <;> simp only [centred, AffineIsometryEquiv.coe_constVAdd, vadd_eq_add, Prod.mk.injEq]
      --> ⊢ -(s + 2⁻¹ • x) + 2⁻¹ • x = -s ∧ -(s + 2⁻¹ • x) + -(2⁻¹ • x) = -(x + s)
      exacts [⟨by module, by module⟩, by module]
  refine (Complex.re_le_norm _).trans
    ((key T (fun t => ?_) fun p => ?_).trans_eq (by simp [up_kernel_loss]; ring))
  --> t : Space  ⊢ (long)
  all_goals
    simp only [oneMoved, bothMoved, arm, ofDipole, ← ofSpace_sub, zero_sub, neg_neg, conj_jets,
      Pi.zero_apply, Fin.sum_univ_three]
    ring

end Jellium.TwoSided.Kinetic

end Jellium.Upper.TwoSided.Kinetic.Integrand

section Jellium.Upper.TwoSided.Kinetic.Mesh

/-!
# A product rule for the triangles

The integrand is entire, and decays with both sides that meet at the spot. So midpoint rules in the
two radii, and Gauss's rule in the angle between them, converge exponentially.

This file reads `Meshes.py`, and its result is `MeshChecks.norm_sub_mesh_le`.
-/

open MeasureTheory Real Finset Numerics Jellium.Math Jellium.Growth Jellium.Dipoles Jellium.Kick
open Jellium.TwoSided.Sea (IsHalfRule bearing)
open Complex (I)
open scoped Shortcuts

namespace Jellium.TwoSided.Kinetic

/-- The assertions of `Meshes.py`, and of the files that it imports. -/
structure MeshChecks : Prop extends TopChecks where
  span : 0 < up_span_step ∧ 2 < 7 / 8 * up_kernel_rate * (up_span_step * up_span_count)
  spot : 0 < up_spot_step ∧ 2 < 2 * up_kernel_rate * (up_spot_step * up_spot_spheres)
  spot_strip : 0 < up_spot_strip
  rule : IsHalfRule up_spot_rule

/-- The ends of the complex dipole `x`. -/
noncomputable def endsOf (x : ComplexPoint) : ComplexEnds := ((2⁻¹ : ℝ) • x, (-2⁻¹ : ℝ) • x)

/-- The kernel is at most `H exp (-σ r)`, and the moments are at most `M`, when the ends are in the
strip `a`, and the spot is in the strip `b`. -/
structure Governs (a b σ H M : ℝ) : Prop where
  rate : 0 < σ
  kernel {o c} {q : ComplexPoint} :
    o ≠ Op.laplace ∧ ‖c‖ ≤ 1 → ‖q.im‖ ≤ b + a → ‖jets 7 c o q‖ ≤ H * exp (-(σ * ‖q.re‖))
  moment {o j A} {p : ComplexPoint} :
    o ≠ Op.one ∧ j ≤ 2 → EndsInStrip a A → ‖p.im‖ ≤ b → ‖jetMoment j o A p‖ ≤ M

variable {a b σ H M Y r : ℝ} {x p : ComplexPoint} {q : ℕ} {F : ComplexPoint → ℂ}

theorem endsOf_ofSpace (x : Space) : endsOf (ofSpace x) = ofDipole (centred x) := by
  simp only [endsOf, ofDipole, centred, ← neg_smul, ofSpace_real_smul]

theorem endsInStrip_endsOf (h : ‖x.im‖ ≤ 2 * a) : EndsInStrip a (endsOf x) := by
  simp only [EndsInStrip, endsOf, re_real_smul, norm_smul, norm_neg, and_self]
  --> ⊢ ‖2⁻¹‖ * ‖x.im‖ ≤ a
  norm_num; /-> ⊢ 1 / 2 * ‖x.im‖ ≤ a -/ linarith

theorem upright_eq (d : ℝ) : upright d = centred (d • Dir.up.1) := by
  ext i <;> fin_cases i <;> simp [upright, centred, onAxis, Dir.up] <;> ring

theorem le_decay_mono {z : ℂ} (h : ‖z‖ ≤ M * exp (-a)) (hb : b ≤ a) : ‖z‖ ≤ M * exp (-b) :=
  h.trans (mul_le_mul_of_nonneg_left (exp_le_exp.2 (neg_le_neg hb))
    (nonneg_of_mul_nonneg_left ((norm_nonneg _).trans h) (exp_pos _)))

/-- An arm has three first moments, and three second ones with the weight `1 / 2`. -/
theorem Governs.arm_le (G : Governs a b σ H M) {A : ComplexEnds} (hA : EndsInStrip a A)
    (hp : ‖p.im‖ ≤ b) : ‖arm A p‖ ≤ 4.5 * H * M * exp (-(σ * ‖(p - A.2).re‖)) := by
  have hq := (norm_im_sub_le hp hA.2).1
  --> hq : ‖(p - A.2).im‖ ≤ b + a
  refine (norm_add_le_of_le
    (norm_mul_le_of_le (norm_mul_le_of_le (G.kernel (by simp) hq)
      (norm_sum_le_of_le _ fun k _ => G.moment (by simp) hA hp)) le_rfl)
    (norm_mul_le_of_le le_rfl (norm_sum_le_of_le _ fun k _ =>
      norm_mul_le_of_le (G.kernel (by simp) hq) (G.moment (by simp) hA hp)))).trans_eq ?_
  --> ⊢ (H * rexp (-(σ * ‖(p - A.2).re‖)) * ∑ b, M) * ‖2⁻¹‖ + ‖I‖ * ∑ b, H * rexp (-(σ * ‖(p - A.2).re‖)) * M = …
  simp; /-> ⊢ H * rexp (-(σ * ‖p.re - A.2.re‖)) * (3 * M) * 2⁻¹ + 3 * (H * rexp (-(σ * ‖p.re - A.2.re‖)) * M) = 4.5 * H * M * rexp (-(σ * ‖p.re - A.2.re‖)) -/ ring

/-- `oneMoved` decays exponentially with the dipole's length, throughout a strip. -/
theorem Governs.oneMoved_le (G : Governs a a σ H M) (hx : ‖x.im‖ ≤ 2 * a) :
    ‖oneMoved (endsOf x)‖ ≤ 10 * H * M * exp (-(7 / 8 * σ * ‖x.re‖)) := by
  have hA := endsInStrip_endsOf hx
  --> hA : EndsInStrip a (endsOf x)
  have e : (endsOf x).1 - (endsOf x).2 = x := by simp only [endsOf]; /-> ⊢ 2⁻¹ • x - -2⁻¹ • x = x -/ module
  refine le_decay_mono (a := σ * ‖x.re‖)
    ((norm_add_le_of_le (norm_mul_le_of_le le_rfl (G.arm_le hA hA.1))
      (norm_mul_le_of_le le_rfl (norm_mul_le_of_le (G.kernel (by simp) (norm_im_sub_le hA.1 hA.2).1)
        (G.moment (by simp) hA hA.1)))).trans_eq ?_)
    (by linear_combination ‖x.re‖ / 8 * G.rate.le)
  --> ⊢ ‖2‖ * (4.5 * H * M * rexp (-(σ * ‖((endsOf x).1 - (endsOf x).2).re‖))) + ‖I‖ * (H * rexp (-(σ * ‖((endsOf x).1 - (endsOf x).2).re‖)) * M) = 10 * H * M * rexp (-(σ * ‖x.re‖))
  rw [e, Complex.norm_two, Complex.norm_I]
  --> ⊢ 2 * (4.5 * H * M * rexp (-(σ * ‖x.re‖))) + 1 * (H * rexp (-(σ * ‖x.re‖)) * M) = 10 * H * M * rexp (-(σ * ‖x.re‖))
  ring

/-- Both ends must be near the spot. So the integrand decays with the distance of the spot, and part
of that decay can be traded for one in the length of the dipole. -/
theorem Governs.bothMoved_le (G : Governs a b σ H M) (hx : ‖x.im‖ ≤ 2 * a) (hp : ‖p.im‖ ≤ b) :
    ‖bothMoved (endsOf x) p‖ ≤ 4.5 * H ^ 2 * M * exp (-(2 * σ * ‖p.re‖)) ∧
    ‖bothMoved (endsOf x) p‖ ≤
      4.5 * H ^ 2 * M * exp (-(7 / 8 * σ * ‖x.re‖)) * exp (-(σ / 4 * ‖p.re‖)) := by
  have hA := endsInStrip_endsOf hx
  --> hA : EndsInStrip a (endsOf x)
  obtain ⟨s, t, h, e₁, e₂⟩ :
      ∃ s t : Space, ‖bothMoved (endsOf x) p‖ ≤ 4.5 * H ^ 2 * M * exp (-(σ * ‖t‖ + σ * ‖s‖)) ∧
        t + s = (2 : ℝ) • p.re ∧ t - s = x.re := by
    refine ⟨(p - (endsOf x).1).re, (p - (endsOf x).2).re,
      (norm_mul_le_of_le (G.kernel (by simp) (norm_im_sub_le hp hA.1).1) (G.arm_le hA hp)).trans_eq
        (by rw [neg_add, exp_add]; ring), ?_, ?_⟩
    --> ⊢ (p - (endsOf x).2).re + (p - (endsOf x).1).re = 2 • p.re
    all_goals simp only [endsOf, ComplexPoint.re_sub, re_real_smul]; module
  have l := And.intro (norm_add_le t s) (norm_sub_le t s)
  --> l : ‖t + s‖ ≤ ‖t‖ + ‖s‖ ∧ ‖t - s‖ ≤ ‖t‖ + ‖s‖
  rw [e₁, e₂, norm_smul, Real.norm_two] at l
  --> l : 2 * ‖p.re‖ ≤ ‖t‖ + ‖s‖ ∧ ‖x.re‖ ≤ ‖t‖ + ‖s‖
  rw [mul_assoc (_ * M), ← exp_add, ← neg_add]
  --> ⊢ … ∧ ‖bothMoved (endsOf x) p‖ ≤ 4.5 * H ^ 2 * M * rexp (-(7 / 8 * σ * ‖x.re‖ + σ / 4 * ‖p.re‖))
  have := G.rate
  --> this : 0 < σ
  exact ⟨le_decay_mono h (by linear_combination σ * l.1),
    le_decay_mono h (by linear_combination σ / 8 * (l.1 + 7 * l.2))⟩

/-- The mean over a sphere, of a function that is symmetric about the axis. -/
theorem norm_mean_sub_le (hq : IsHalfRule q) (hF : Differentiable ℂ F) (hr : 0 < r) (hY : 0 < Y)
    (hM : ∀ x, ‖F (ofSpace x)‖ ≤ M) (hH : ∀ p : ComplexPoint, ‖p.im‖ ≤ Y → ‖F p‖ ≤ H)
    (sym : ∀ x y : Space, ‖x‖ = ‖y‖ → x 2 = y 2 → F (ofSpace x) = F (ofSpace y)) :
    ‖(∫ n, F (ofSpace (r • n)) ∂𝕊) - ∑ b ∈ range (up_half_size q),
        (up_half_weight q b / 2 : ℝ) * (F (ofSpace (r • direction (up_half_node q b) 0)) +
          F (ofSpace (r • direction (-up_half_node q b) 0)))‖ ≤
      (1 + M) * up_half_error q (arsinh (Y / r)) (log (1 + H) / arsinh (Y / r)) / (4 * π) := by
  have hη := arsinh_pos_iff.2 (div_pos hY hr)
  --> hη : 0 < arsinh (Y / r)
  have H₀ := (norm_nonneg _).trans (hH (ofSpace 0) (by simpa using hY.le))
  -- A meridian, continued to complex angles, stays in the tube where `F` is bounded.
  --> H₀ : 0 ≤ H
  let P (z : ℂ) : ComplexPoint :=
    r • (z.sin • ofSpace (.single 0 1) + z.cos • ofSpace (.single 2 1))
  have real (θ : ℝ) : P θ = ofSpace (r • bearing θ 0) := by
    ext i; /-> i : Fin 3  ⊢ P (↑θ) i = ofSpace (r • bearing θ 0) i -/ fin_cases i <;> simp [P, ofSpace, bearing]
  have e {θ : ℝ} {n : Space} (hn : ‖n‖ = 1) (h : cos θ = n 2) : F (P θ) = F (ofSpace (r • n)) :=
    real θ ▸ sym _ _ (by simp [norm_smul, hn]) (by simp [bearing, h])
  have e' (θ : ℝ) := e (θ := θ) (norm_direction (cos_mem_Icc θ) 0) rfl
  --> e' : ∀ (θ : ℝ), F (P ↑θ) = F (ofSpace (r • direction (cos θ) 0))
  have dP : Differentiable ℂ fun z => F (P z) := by simp only [P]; /-> ⊢ Differentiable ℂ fun z => F (r • (Complex.sin z • ofSpace (EuclideanSpace.single 0 1) + Complex.cos z • ofSpace (EuclideanSpace.single 2 1))) -/ fun_prop
  have G := hasExpType_of_bounds dP hη (fun θ => real θ ▸ hM _) fun z hz => hH _ <| by
    --> z : ℂ;  hz : |z.im| ≤ arsinh (Y / r)  ⊢ ‖(P z).im‖ ≤ Y
    rw [(re_real_smul ..).2, norm_smul, norm_of_nonneg hr.le, ← le_div_iff₀' hr,
      ← sinh_arsinh (Y / r)]
    --> ⊢ ‖(Complex.sin z • ofSpace (EuclideanSpace.single 0 1) + Complex.cos z • ofSpace (EuclideanSpace.single 2 1)).im‖ ≤ sinh (arsinh (Y / r))
    refine le_of_eq_of_le ?_ (sinh_le_sinh.2 hz)
    --> ⊢ … = sinh |z.im|
    rw [← abs_sinh, ← sqrt_sq_eq_abs, EuclideanSpace.norm_eq]
    --> ⊢ √(∑ i, ‖….ofLp i‖ ^ 2) = √(sinh z.im ^ 2)
    congr 1
    --> ⊢ ∑ i, … = sinh z.im ^ 2
    simp [Fin.sum_univ_three, Complex.sin_eq z, Math.cos_re_im z, mul_pow, ← add_mul,
      Complex.cos_ofReal_re, Complex.sinh_ofReal_re]
  -- So Gauss's rule converges exponentially in the height, which is all that `F` depends on.
  --> G : HasExpType (arsinh (Y / r)) (log (1 + H) / arsinh (Y / r)) (1 + M) fun x => F (P ↑x)
  have h := hq.norm_ruleDefect_le G (div_nonneg (log_nonneg (by linarith)) hη.le)
    (fun θ => by simp only [e', cos_neg]) fun θ => by simp only [e', cos_add_two_pi]
  --> h : ‖2 * ↑π * Sea.ruleDefect q fun x => F (P ↑x)‖ ≤ (1 + M) * up_half_error q (arsinh (Y / r)) (log (1 + H) / arsinh (Y / r))
  have mean :=
    integral_dir_inner (f := fun c => F (P (arccos c))) (dP.continuous.comp' (by fun_prop)) .up
  --> mean : ∫ (n : Dir), F (P ↑(arccos (inner ℝ ↑Dir.up ↑n))) ∂𝕊 = ∫ (c : ℝ), F (P ↑(arccos c)) ∂heightMeasure
  rw [integral_height, funext fun n : Dir => e n.norm (by
    --> mean : ∫ (n : Dir), F (P ↑(arccos (inner ℝ ↑Dir.up ↑n))) ∂𝕊 = (∫ (c : ℝ) in -1..1, F (P ↑(arccos c))) / 2
    --> n : Dir  ⊢ cos (arccos (inner ℝ ↑Dir.up ↑n)) = (↑n).ofLp 2
    have b := abs_le.1 ((n.abs_inner_le _).trans Dir.up.norm.le)
    --> b : -1 ≤ inner ℝ ↑Dir.up ↑n ∧ inner ℝ ↑Dir.up ↑n ≤ 1
    rw [cos_arccos b.1 b.2]
    --> ⊢ inner ℝ ↑Dir.up ↑n = (↑n).ofLp 2
    simp [Dir.up, EuclideanSpace.inner_single_left])] at mean
  --> mean : ∫ (n : Dir), F (ofSpace (r • ↑n)) ∂𝕊 = (∫ (c : ℝ) in -1..1, F (P ↑(arccos c))) / 2
  rw [Sea.ruleDefect,
    sum_congr rfl fun b hb => by rw [e', e', cos_pi_sub, hq.cos_angle (mem_range.1 hb)]] at h
  --> h : ‖2 * ↑π * ((∫ (t : ℝ) in -1..1, F (P ↑(arccos t))) - ∑ b ∈ range (up_half_size q), ↑(up_half_weight q b) * (F (ofSpace (r • direction (up_half_node q b) 0)) + F (ofSpace (r • direction (-up_half_node q b) 0))))‖ ≤ …
  simp only [mean, Complex.ofReal_div, div_mul_eq_mul_div, ← sum_div, Complex.ofReal_ofNat,
    ← sub_div]
  --> ⊢ ‖((∫ (c : ℝ) in -1..1, F (P ↑(arccos c))) - ∑ i ∈ range (up_half_size q), ↑(up_half_weight q i) * (F (ofSpace (r • direction (up_half_node q i) 0)) + F (ofSpace (r • direction (-up_half_node q i) 0)))) / 2‖ ≤ …
  rw [norm_mul, norm_mul, Complex.norm_of_nonneg pi_pos.le, Complex.norm_two] at h
  --> h : 2 * π * ‖… - …‖ ≤ …
  rw [norm_div, Complex.norm_two, le_div_iff₀ (by positivity)]
  --> ⊢ ‖… - …‖ / 2 * (4 * π) ≤ …
  linear_combination h

/-- The integrand is entire in the dipole and in the spot. -/
theorem HasSeries.differentiable_bothMoved (H : HasSeries) :
    (Differentiable ℂ fun x => oneMoved (endsOf x)) ∧
    (∀ A, Differentiable ℂ fun p => bothMoved A p) ∧
    (∀ p, Differentiable ℂ fun x => bothMoved (endsOf x) p) ∧
    Continuous fun p : Space × Space => bothMoved (endsOf (ofSpace p.1)) (ofSpace p.2) := by
  have d (j o) := H.differentiable_jetMoment (E := ComplexEnds × ComplexPoint) (j := j) (o := o)
    differentiable_fst differentiable_snd
  --> d : ∀ (j : ℕ) (o : Op), Differentiable ℂ fun x => jetMoment j o x.1 x.2
  obtain ⟨dt, db⟩ : Differentiable ℂ oneMoved ∧
      Differentiable ℂ fun p : ComplexEnds × ComplexPoint => bothMoved p.1 p.2 := by
    unfold oneMoved bothMoved arm
    generalize jetMoment = M at d
    --> M : ℕ → Op → ComplexEnds → ComplexPoint → ℂ
    --> d : ∀ (j : ℕ) (o : Op), Differentiable ℂ fun x => M j o x.1 x.2  ⊢ (long)
    constructor <;> fun_prop
  have c := db.continuous
  --> c : Continuous fun p => bothMoved p.1 p.2
  generalize oneMoved = T, bothMoved = B at dt db c
  --> T : ComplexEnds → ℂ;  B : ComplexEnds → ComplexPoint → ℂ;  dt : Differentiable ℂ T
  --> db : Differentiable ℂ fun p => B p.1 p.2;  c : Continuous fun p => B p.1 p.2
  --> ⊢ (Differentiable ℂ fun x => T (endsOf x)) ∧ (∀ (A : ComplexEnds), Differentiable ℂ fun p => B A p) ∧ (∀ (p : ComplexPoint), Differentiable ℂ fun x => B (endsOf x) p) ∧ Continuous fun p => B (endsOf (ofSpace p.1)) (ofSpace p.2)
  unfold endsOf
  --> ⊢ (Differentiable ℂ fun x => T (2⁻¹ • x, -2⁻¹ • x)) ∧ … ∧ (∀ (p : ComplexPoint), Differentiable ℂ fun x => B (2⁻¹ • x, -2⁻¹ • x) p) ∧ Continuous fun p => B (2⁻¹ • ofSpace p.1, -2⁻¹ • ofSpace p.1) (ofSpace p.2)
  exact ⟨by fun_prop, by fun_prop, by fun_prop, by fun_prop⟩

theorem HasSeries.bothMoved_turn (H : HasSeries) (U : Space ≃ₗᵢ[ℝ] Space) (x : Space) :
    oneMoved (ofDipole (centred (U x))) = oneMoved (ofDipole (centred x)) ∧
    ∀ y, bothMoved (ofDipole (centred (U x))) (ofSpace (U y)) =
      bothMoved (ofDipole (centred x)) (ofSpace y) := by
  simpa [centred] using H.bothMoved_motion U.toAffineIsometryEquiv (centred x)

theorem HeightChecks.governs (H : HeightChecks) (ha : a ≤ up_end_strip) (b : ℝ) :
    Governs a b (1 / 4) (up_kernel_height (b + a)) (up_moment_growth b) :=
  ⟨by simp, fun h hq => (norm_add_le_of_le ((wanes_jet _ (H.cells 7 (by decide)) _ (1 / 4)).2 hq)
      (norm_mul_le_of_le h.2 ((wanes_jet _ (H.cells 8 (by decide)) _ (1 / 4)).2 hq))).trans_eq
      (by rw [up_kernel_height]; /-> ⊢ up_jet_height 7 (b + a) (1 / 4) * rexp (-(1 / 4 * ‖q✝.re‖)) + 1 * (up_jet_height 8 (b + a) (1 / 4) * rexp (-(1 / 4 * ‖q✝.re‖))) = (up_jet_height 7 (b + a) (1 / 4) + up_jet_height 8 (b + a) (1 / 4)) * rexp (-(1 / 4 * ‖q✝.re‖)) -/ ring),
    fun h hA => H.norm_jetMoment_le h.1 h.2 (hA.imp ha.trans' ha.trans')⟩

theorem TopChecks.governs_real (H : TopChecks) :
    Governs 0 0 up_kernel_rate up_kernel_top up_moment_top := by
  have e {p : ComplexPoint} (h : ‖p.im‖ ≤ 0) : ofSpace p.re = p :=
    ComplexPoint.ext rfl (norm_le_zero_iff.1 h).symm
  refine ⟨H.rate, fun {_ _ q} h hq => ?_, fun {_ _ A p} h hA hp => ?_⟩
  --> x✝¹ : Op;  x✝ : ℂ;  q : ComplexPoint;  h : x✝¹ ≠ Op.laplace ∧ ‖x✝‖ ≤ 1;  hq : ‖q.im‖ ≤ 0 + 0
  --> ⊢ ‖jets 7 x✝ x✝¹ q‖ ≤ up_kernel_top * rexp (-(up_kernel_rate * ‖q.re‖))
  · simpa only [e (hq.trans_eq (add_zero 0))] using H.norm_kernel_le h.1 h.2 q.re
  --> x✝¹ : Op;  x✝ : ℕ;  A : ComplexEnds;  p : ComplexPoint;  h : x✝¹ ≠ Op.one ∧ x✝ ≤ 2
  --> hA : EndsInStrip 0 A;  hp : ‖p.im‖ ≤ 0  ⊢ ‖jetMoment x✝ x✝¹ A p‖ ≤ up_moment_top
  · simpa only [ofDipole, e hp, e hA.1, e hA.2] using
      H.norm_jetMoment_le_top h.1 h.2 (A.1.re, A.2.re) p.re

/-- The rule for the spot. -/
noncomputable def spotSum (d : ℝ) : ℂ :=
  let f (r c : ℝ) := bothMoved (ofDipole (upright d)) (ofSpace (r • direction c 0))
  ∑ j ∈ range up_spot_spheres, up_onion_volume up_spot_step j *
    ∑ b ∈ range (up_half_size up_spot_rule), (up_half_weight up_spot_rule b / 2 : ℝ) *
      (f (up_onion_radius up_spot_step j) (up_half_node up_spot_rule b) +
        f (up_onion_radius up_spot_step j) (-up_half_node up_spot_rule b))

theorem norm_sub_onion_le {z : ℂ} {f g : ℕ → ℂ} {ε : ℕ → ℝ} (hr : 0 < r)
    (h : ‖z - ∑ i ∈ range q, up_onion_volume r i * f i‖ ≤ a) (hε : ∀ i, ‖f i - g i‖ ≤ ε i) :
    ‖z - ∑ i ∈ range q, up_onion_volume r i * g i‖ ≤
      a + ∑ i ∈ range q, up_onion_volume r i * ε i := by
  refine (norm_sub_le_norm_sub_add_norm_sub ..).trans (add_le_add h ?_)
  --> ⊢ ‖∑ i ∈ range q, ↑(up_onion_volume r i) * f i - …‖ ≤ …
  simp only [← sum_sub_distrib, ← mul_sub]
  --> ⊢ ‖∑ x ∈ range q, ↑(up_onion_volume r x) * (f x - g x)‖ ≤ ∑ i ∈ range q, up_onion_volume r i * ε i
  exact norm_sum_le_of_le _ fun i _ =>
    norm_mul_le_of_le (Complex.norm_of_nonneg (up_onion_volume_nonneg hr i)).le (hε i)

/-- The error of the rule for the spot, which is the same for every length. -/
theorem MeshChecks.norm_sub_spotSum_le (H : MeshChecks) (d : ℝ) :
    ‖(∫ y, bothMoved (ofDipole (upright d)) (ofSpace y)) - spotSum d‖ ≤ up_spot_error := by
  have W : Wanes up_spot_strip _ up_spot_growth (bothMoved (endsOf (ofSpace (d • Dir.up.1)))) :=
    ⟨H.cells.differentiable_bothMoved.2.1 _,
      fun hp => ((H.governs H.strip.le _).bothMoved_le (by simp) hp).1⟩
  --> W : Wanes up_spot_strip (2 * (1 / 4)) up_spot_growth (bothMoved (endsOf (ofSpace (d • ↑Dir.up))))
  have real (y) := (H.governs_real.bothMoved_le (x := ofSpace (d • Dir.up.1)) (p := ofSpace y)
    (by simp) (by simp)).1
  --> real : ∀ (y : Space), ‖bothMoved (endsOf (ofSpace (d • ↑Dir.up))) (ofSpace y)‖ ≤ 4.5 * up_kernel_top ^ 2 * up_moment_top * rexp (-(2 * up_kernel_rate * ‖(ofSpace y).re‖))
  rw [endsOf_ofSpace, ← upright_eq] at W real
  --> W : Wanes up_spot_strip (2 * (1 / 4)) up_spot_growth (bothMoved (ofDipole (upright d)))
  --> real : ∀ (y : Space), ‖bothMoved (ofDipole (upright d)) (ofSpace y)‖ ≤ …
  have drop {z : ℂ} {M a} (h : ‖z‖ ≤ M * exp (-a)) (ha : 0 ≤ a) : ‖z‖ ≤ M := by
    simpa using le_decay_mono h ha
  have := H.rate
  --> this : 0 < up_kernel_rate
  refine norm_sub_onion_le H.spot.1
    ((W.dwindles H.spot_strip).onion (by simp) H.spot.1 H.spot.2 real) fun j =>
      norm_mean_sub_le H.rule W.1 (midNode_pos H.spot.1 j) H.spot_strip
        (fun y => drop (real y) (by positivity)) (fun p hp => drop (W.2 hp) (by positivity))
        fun x y hn e => ?_
  --> j : ℕ;  x y : Space;  hn : ‖x‖ = ‖y‖;  e : x.ofLp 2 = y.ofLp 2
  --> ⊢ bothMoved (ofDipole (upright d)) (ofSpace x) = bothMoved (ofDipole (upright d)) (ofSpace y)
  obtain ⟨U, hU, rfl⟩ := exists_isometry_pair (x := d • Dir.up.1) rfl hn
    (by simp [inner_smul_left, Dir.up, EuclideanSpace.inner_single_left, e])
  --> U : Space ≃ₗᵢ[ℝ] Space;  hU : U (d • ↑Dir.up) = d • ↑Dir.up;  hn : ‖x‖ = ‖U x‖
  --> e : x.ofLp 2 = (U x).ofLp 2
  --> ⊢ bothMoved (ofDipole (upright d)) (ofSpace x) = bothMoved (ofDipole (upright d)) (ofSpace (U x))
  rw [upright_eq, ← (H.cells.bothMoved_turn U _).2, hU]

/-- The error of the rules for the length and for the spot. -/
theorem MeshChecks.norm_sub_mesh_le (H : MeshChecks) :
    ‖(∫ x, dipoleEnergy x) -
      ∑ i ∈ range up_span_count, up_onion_volume up_span_step i *
        (oneMoved (ofDipole (upright (up_onion_radius up_span_step i))) +
          spotSum (up_onion_radius up_span_step i))‖ ≤ up_mesh_error := by
  obtain ⟨dt, -, db, c⟩ := H.cells.differentiable_bothMoved
  --> dt : Differentiable ℂ fun x => oneMoved (endsOf x)
  --> db : ∀ (p : ComplexPoint), Differentiable ℂ fun x => bothMoved (endsOf x) p
  --> c : Continuous fun p => bothMoved (endsOf (ofSpace p.1)) (ofSpace p.2)
  have Y := mul_pos two_pos H.strip
  -- The bound in the tube is integrable over the spot, so the integral is analytic in the dipole.
  --> Y : 0 < 2 * up_end_strip
  have B (y) : Dwindles _ (7 / 8 * (1 / 4))
      (up_body_height up_end_strip 0 * exp (-(1 / 4 / 4 * ‖y‖)))
      fun x => bothMoved (endsOf (ofSpace x)) (ofSpace y) :=
    Wanes.dwindles (F := fun x => bothMoved (endsOf x) (ofSpace y))
      ⟨db _, fun hx => ((H.governs le_rfl 0).bothMoved_le hx (p := ofSpace y) (by simp)).2.trans_eq
        (mul_right_comm ..)⟩ Y
  --> B : ∀ (y : Space), Dwindles (2 * up_end_strip) (7 / 8 * (1 / 4)) (up_body_height up_end_strip 0 * rexp (-(1 / 4 / 4 * ‖y‖))) fun x => bothMoved (endsOf (ofSpace x)) (ofSpace y)
  have m := Dwindles.mass (σ := 1 / 4 / 4) (by simp) (up_body_height up_end_strip 0)
  --> m : Integrable (fun x => up_body_height up_end_strip 0 * rexp (-(1 / 4 / 4 * ‖x‖))) volume ∧ ∫ (x : Space), up_body_height up_end_strip 0 * rexp (-(1 / 4 / 4 * ‖x‖)) ≤ up_body_height up_end_strip 0 * (8 * π / (1 / 4 / 4) ^ 3)
  have D := (Wanes.dwindles ⟨dt, (H.governs le_rfl _).oneMoved_le⟩ Y).add_mul
    (g := fun x => ∫ y, bothMoved (endsOf (ofSpace x)) (ofSpace y))
    (H' := up_body_height up_end_strip 0 * (8 * π / (1 / 4 / 4) ^ 3))
    ⟨(c.stronglyMeasurable.integral_prod_right' (ν := volume) :).measurable, fun x ω =>
      .integral Y (fun y => (B y).line x ω) (fun t =>
          ((H.cells.differentiable_bothMoved.2.1 _).continuous.comp' continuous_ofSpace).measurable)
        fun z _ => ⟨_, m.1.mul_const _, .of_forall fun _ => le_rfl,
          (integral_mul_const ..).trans_le (mul_le_mul_of_nonneg_right m.2 (exp_nonneg _))⟩⟩ 1
  --> D : Dwindles (2 * up_end_strip) (7 / 8 * (1 / 4)) (10 * up_kernel_height (up_end_strip + up_end_strip) * up_moment_growth up_end_strip + up_body_height up_end_strip 0 * (8 * π / (1 / 4 / 4) ^ 3)) fun x => oneMoved (endsOf (ofSpace x)) + 1 * ∫ (y : Space), bothMoved (endsOf (ofSpace x)) (ofSpace y)
  simp only [one_mul, endsOf_ofSpace] at D
  -- Hence the midpoint rule applies to the length.
  --> D : Dwindles (2 * up_end_strip) (7 / 8 * (1 / 4)) … fun x => oneMoved (ofDipole (centred x)) + ∫ (y : Space), bothMoved (ofDipole (centred x)) (ofSpace y)
  refine norm_sub_onion_le H.span.1
    (D.onion (f := dipoleEnergy) (by simp) H.span.1 H.span.2 fun x => ?_) fun i => ?_
  --> x : Space
  --> ⊢ ‖dipoleEnergy x‖ ≤ (10 * up_kernel_top * up_moment_top + up_body_top * (8 * π / (up_kernel_rate / 4) ^ 3)) * rexp (-(7 / 8 * up_kernel_rate * ‖x‖))
  · have m := Dwindles.mass (div_pos H.rate four_pos)
      (up_body_top * exp (-(7 / 8 * up_kernel_rate * ‖x‖)))
    --> m : Integrable (fun x_1 => up_body_top * rexp (-(7 / 8 * up_kernel_rate * ‖x‖)) * rexp (-(up_kernel_rate / 4 * ‖x_1‖))) volume ∧ ∫ (x_1 : Space), up_body_top * rexp (-(7 / 8 * up_kernel_rate * ‖x‖)) * rexp (-(up_kernel_rate / 4 * ‖x_1‖)) ≤ up_body_top * rexp (-(7 / 8 * up_kernel_rate * ‖x‖)) * (8 * π / (up_kernel_rate / 4) ^ 3)
    rw [dipoleEnergy, ← endsOf_ofSpace, add_mul, mul_right_comm up_body_top]
    --> ⊢ ‖oneMoved (endsOf (ofSpace x)) + ∫ (y : Space), bothMoved (endsOf (ofSpace x)) (ofSpace y)‖ ≤ 10 * up_kernel_top * up_moment_top * … + up_body_top * rexp (-(7 / 8 * up_kernel_rate * ‖x‖)) * (8 * π / (up_kernel_rate / 4) ^ 3)
    exact norm_add_le_of_le (H.governs_real.oneMoved_le (by simp)) ((norm_integral_le_of_norm_le m.1
      (.of_forall fun y => (H.governs_real.bothMoved_le (x := ofSpace x) (p := ofSpace y) (by simp)
        (by simp)).2)).trans m.2)
  -- By isotropy, each sphere needs only its upright dipole.
  --> i : ℕ  ⊢ ‖∫ (n : Dir), dipoleEnergy (up_onion_radius up_span_step i • ↑n) ∂𝕊 - …‖ ≤ up_spot_error
  have e (d : ℝ) (n : Dir) : dipoleEnergy (d • n) =
      oneMoved (ofDipole (upright d)) + ∫ y, bothMoved (ofDipole (upright d)) (ofSpace y) := by
    obtain ⟨U, hU, -⟩ :=
      exists_isometry_pair (y := 0) ((Dir.up.norm_smul d).trans (n.norm_smul d).symm) rfl (by simp)
    --> U : Space ≃ₗᵢ[ℝ] Space;  hU : U (d • ↑Dir.up) = d • ↑n
    rw [dipoleEnergy, ← hU, ← integral_comp U]
    --> ⊢ oneMoved (ofDipole (centred (U (d • ↑Dir.up)))) + ∫ (x : Space), bothMoved (ofDipole (centred (U (d • ↑Dir.up)))) (ofSpace (U x)) = …
    simp only [H.cells.bothMoved_turn, upright_eq]
  simpa [e] using H.norm_sub_spotSum_le _

end Jellium.TwoSided.Kinetic

end Jellium.Upper.TwoSided.Kinetic.Mesh

section Jellium.Upper.TwoSided.Exchange.Ball

/-!
# Fields on the ball of the grid

A hole is an entire function, so the radial rule gives the norm of a field times any hole. After
that, it is enough to bound the hole on the spheres of the rule. In particular, a hole that is
orthogonal to the basis is bounded there by the density that the basis lacks.

The results are `OnSpheres.norm_le`, `OnSpheres.leak` and `norm_integral_sub_gridSum`.

## The folder

Wick's theorem for the squared force of the feedback has an *exchange term*. It is a bilinear form
in the two dressed holes, each multiplied by that force (`Schwinger`), and it is too large to be
left to norms.

* We fit the force by a few *lobes*, which are radial functions times spherical harmonics (`Lobe`),
  and bound what they miss (`Misfit`).
* The matrix of the form between lobes is computed once for each dipole (`Matrix`).
* `Term` tilts the lobes towards each spot, and encloses the term there.
-/

open MeasureTheory Real Finset Metric Numerics Jellium.Math Jellium.Dipoles
open Jellium.Math Jellium.Kick Jellium.Growth Jellium.Dipoles Jellium.TwoSided.Sea
open scoped Shortcuts ComplexInnerProductSpace

namespace Jellium.TwoSided.Exchange

/-- Multiplication by `F` within the ball, and by 0 outside. -/
noncomputable def inBall (F : Space → ℂ) : Orbital →L[ℂ] Orbital :=
  mulOp ((ball 0 (up_extent 0)).indicator F)

/-- The radial rule applies to `F`, and `S` bounds its squared norms on the spheres. -/
structure OnSpheres (F : Space → ℂ) (M : ℝ) (S : ℕ → ℝ) : Prop where
  continuous : Continuous F
  grows : ∀ ω, ‖ω‖ = 1 → HasExpType (up_ball_strip 0) (1 : ℕ) M fun r => F (r • ω)
  le : ∀ i < up_half_size 0, ∫ ω, ‖F (up_ball_radius 0 i • ω)‖ ^ 2 ∂sphereMeasure ≤ S i

variable {kF : Fermi} {F f : Space → ℂ} {v : Orbital} {S T : ℕ → ℝ} {M : ℝ} {c i m n t u : ℕ}
  {ω : Space}

theorem memLp_top_ball (hF : Continuous F) : MemLp ((ball 0 (up_extent 0)).indicator F) ⊤ :=
  have ⟨C, h⟩ := (isCompact_closedBall 0 _).exists_bound_of_continuousOn hF.continuousOn
  (memLp_indicator_iff_restrict measurableSet_ball.nullMeasurableSet).2 <|
    memLp_top_of_bound hF.aestronglyMeasurable C
      (ae_restrict_of_forall_mem measurableSet_ball fun x hx => h x (ball_subset_closedBall hx))

theorem toFun_inBall (hF : Continuous F) (h : v.toFun =ᵐ[volume] f) :
    (inBall F v).toFun =ᵐ[volume] (ball 0 (up_extent 0)).indicator fun x => F x * f x :=
  (toFun_mulOp (memLp_top_ball hF) v).trans (h.mono fun x e => by rw [Set.indicator_mul_left, ← e])

theorem inBall_sum {ι : Type} {s : Finset ι} {F : ι → Space → ℂ} (h : ∀ i ∈ s, Continuous (F i))
    (w : ι → ℂ) : inBall (∑ i ∈ s, w i * F i ·) v = ∑ i ∈ s, w i • inBall (F i) v :=
  (congrArg (· v) ((congrArg mulOp (by ext; simp [Set.indicator])).trans
    (mulOp_sum (fun i hi => memLp_top_ball (h i hi)) w))).trans (_root_.sum_apply ..)

/-- The norm of a hole times `F`, if `T i` bounds the square of that hole on sphere `i`. -/
theorem OnSpheres.norm_le (h : OnSpheres F M S) (hq : IsHalfRule 0) (hv : fermiProj kF v = v)
    (hT : ∀ i < up_half_size 0, ∀ ω,
      ‖ω‖ = 1 → ‖⟪fermiVec kF (up_ball_radius 0 i • ω), v⟫‖ ^ 2 ≤ T i) :
    ‖inBall F v‖ ≤ √(∑ i ∈ range (up_half_size 0), up_ball_layer 0 i * (T i * S i) +
      M ^ 2 * ‖v‖ ^ 2 * up_hole_alias) := by
  have hF := h.continuous
  --> hF : Continuous F
  have rule := hq.abs_sub_layerSq (F := fun x => F x * ⟪fermiVec kF x, v⟫)
    (hF.mul ((continuous_fermiVec kF).inner continuous_const)) (by positivity) fun ω hω =>
      (h.grows ω hω).mul <|
        (hasExpType_of_tube (differentiable_inner_complexVec (kF := kF) (bar v)) hq.ball_strip_pos
          (fun p hp => (norm_inner_le_norm ..).trans (mul_le_mul_of_nonneg_left
            (le_sqrt_of_sq_le (norm_complexVec_sq_le hp)) (norm_nonneg _))) hω).congr
          fun r => by rw [complexVec_ofSpace, inner_bar_fermiVec]
  --> rule : |(∫ (x : Space) in ball 0 (up_extent 0), ‖F x * ⟪fermiVec (↑kF) x, v⟫‖ ^ 2) - layerSq 0 fun i ω => F (up_ball_radius 0 i • ω) * ⟪fermiVec (↑kF) (up_ball_radius 0 i • ω), v⟫| ≤ (M * (‖bar v‖ * √(holeSize (up_ball_strip 0)))) ^ 2 * up_ball_error 0 (2 * (↑1 + 0))
  refine le_sqrt_of_sq_le (le_of_eq_of_le ?_ ((sub_le_iff_le_add'.1 (le_of_abs_le rule)).trans
    (add_le_add
      (sum_le_sum fun i hi => mul_le_mul_of_nonneg_left ?_ (hq.ball_layer_nonneg hi)) ?_)))
  --> ⊢ ‖(inBall F) v‖ ^ 2 = ∫ (x : Space) in ball 0 (up_extent 0), ‖F x * ⟪fermiVec (↑kF) x, v⟫‖ ^ 2
  · rw [Orbital.norm_sq_eq, ← integral_indicator measurableSet_ball]
    --> ⊢ ∫ (t : Space), ‖((inBall F) v).toFun t‖ ^ 2 = ∫ (x : Space), (ball 0 (up_extent 0)).indicator (fun x => ‖F x * ⟪fermiVec (↑kF) x, v⟫‖ ^ 2) x
    refine integral_congr_ae ((toFun_inBall hF (toFun_hole hv)).mono fun x e => ?_)
    --> x : Space
    --> e : ((inBall F) v).toFun x = (ball 0 (up_extent 0)).indicator (fun x => F x * ⟪fermiVec (↑kF) x, v⟫) x
    --> ⊢ (fun t => ‖((inBall F) v).toFun t‖ ^ 2) x = …
    by_cases hx : x ∈ ball 0 (up_extent 0) <;> simp [e, hx]
  --> i : ℕ;  hi : i ∈ range (up_half_size 0)
  --> ⊢ ∫ (ω : Space), ‖(fun i ω => F (up_ball_radius 0 i • ω) * ⟪fermiVec (↑kF) (up_ball_radius 0 i • ω), v⟫) i ω‖ ^ 2 ∂sphereMeasure ≤ T i * S i
  · rw [mem_range] at hi
    --> hi : i < up_half_size 0
    refine le_trans ?_
      (mul_le_mul_of_nonneg_left (h.le i hi) ((sq_nonneg _).trans (hT i hi _ (norm_bearing 0 0))))
    --> ⊢ … ≤ T i * ∫ (ω : Space), ‖F (up_ball_radius 0 i • ω)‖ ^ 2 ∂sphereMeasure
    rw [← integral_const_mul]
    --> ⊢ … ≤ ∫ (a : Space), T i * ‖F (up_ball_radius 0 i • a)‖ ^ 2 ∂sphereMeasure
    refine integral_mono_of_nonneg (.of_forall fun _ => sq_nonneg _)
      (integrable_sphere (by fun_prop)) (ae_sphere.mono fun ω hω => ?_)
    --> ω : Space;  hω : ‖ω‖ = 1  ⊢ (fun ω => …) ω ≤ (fun a => …) ω
    simp only [mul_comm (F _), norm_mul, mul_pow]
    --> ⊢ ‖…‖ ^ 2 * ‖F (up_ball_radius 0 i • ω)‖ ^ 2 ≤ T i * ‖F (up_ball_radius 0 i • ω)‖ ^ 2
    exact mul_le_mul_of_nonneg_right (hT i hi ω hω) (sq_nonneg _)
  --> ⊢ (M * (‖bar v‖ * √(holeSize (up_ball_strip 0)))) ^ 2 * up_ball_error 0 (2 * (↑1 + 0)) ≤ M ^ 2 * ‖v‖ ^ 2 * up_hole_alias
  · rw [norm_bar, ← mul_assoc, mul_pow, mul_pow, mul_assoc, Nat.cast_one, add_zero, mul_one,
      sq_sqrt (fermiKernel_one_pos.le.trans (ν_le_holeSize hq.ball_strip_pos.le))]
    --> ⊢ M ^ 2 * ‖v‖ ^ 2 * (holeSize (up_ball_strip 0) * up_ball_error 0 2) ≤ M ^ 2 * ‖v‖ ^ 2 * up_hole_alias
    rfl

variable (H : OnGrid c 0)
include H

/-- The grid integrates a product of two functions with definite orders. -/
theorem norm_integral_sub_gridSum {f g : ℝ → ℝ → ℂ} {L N : ℕ} (hf : FitsGrid c 0 L n 1 1 f)
    (hg : IsSeaProfile c 0 m 3 M g) (hu : u < up_copies n) (ht : t < 2)
    (polar : ∀ r, HasExpType (up_polar_eta c 0) N M fun θ => f r θ * g r θ) :
    ‖(∫ x in ball 0 (up_extent 0), revolve n u f x * revolve m t g x) -
        (if n = m ∧ u = t then
          gridSum 0 fun i b => (atNode 0 f i b * atNode 0 g i b).re else 0 : ℝ)‖ ≤
      M * (1.5 ^ 2 * up_ball_error 0 4 + up_polar_error c 0 N) := by
  have u₂ := lt_two_of_copies hu
  --> u₂ : u < 2
  obtain ⟨⟨cf, ef⟩, cg, eg⟩ := And.intro (hf.revolve_spec u₂) (hg.revolve_spec ht)
  --> cf : Continuous (revolve n u f)
  --> ef : ∀ (r θ φ : ℝ), revolve n u f (r • bearing θ φ) = f r θ * ↑(azimuth n u φ)
  --> cg : Continuous (revolve m t g)
  --> eg : ∀ (r θ φ : ℝ), revolve m t g (r • bearing θ φ) = g r θ * ↑(azimuth m t φ)
  have e (r θ φ) := (congrArg₂ (· * ·) (ef r θ φ) (eg r θ φ)).trans (mul_mul_mul_comm ..)
  --> e : ∀ (r θ φ : ℝ), revolve n u f (r • bearing θ φ) * revolve m t g (r • bearing θ φ) = f r θ * g r θ * (↑(azimuth n u φ) * ↑(azimuth m t φ))
  have hc (r : ℝ) := (cf.fun_mul cg).comp' (continuous_const_smul r)
  --> hc : ∀ (r : ℝ), Continuous fun x => revolve n u f (r • x) * revolve m t g (r • x)
  rw [mul_add]
  -- Apply the radial rule, and then the polar rule on each sphere.
  --> ⊢ … ≤ M * (1.5 ^ 2 * up_ball_error 0 4) + M * up_polar_error c 0 N
  refine norm_sub_le_via ((H.radial.norm_sub_ballSum (cf.fun_mul cg) (by positivity) fun ω hω =>
    (hf.hasExpType_revolve u₂ hω).mul (hg.hasExpType_revolve ht hω)).trans_eq
    (by push_cast; ring_nf)) ?_
  --> ⊢ ‖(ballSum (2 * 0) fun i => revolve n u f i * revolve m t g i) - …‖ ≤ M * up_polar_error c 0 N
  rw [ballSum, gridSum, ite_sum_zero, Complex.ofReal_sum, up_polar_error, mul_left_comm,
    up_ball_layers, sum_mul]
  refine norm_sum_sub_sum fun i hi => ?_
  --> i : ℕ;  hi : i < up_half_size (2 * 0)
  --> ⊢ ‖↑(up_ball_layer (2 * 0) i) * ∫ (ω : Space), revolve n u f (up_ball_radius (2 * 0) i • ω) * revolve m t g (up_ball_radius (2 * 0) i • ω) ∂sphereMeasure - ↑(if n = m ∧ u = t then up_ball_layer 0 i * ∑ b ∈ range up_angles, up_solid_angle b * … else 0)‖ ≤ up_ball_layer (2 * 0) i * (M * up_half_error up_polar (up_polar_eta c 0) ↑N)
  rw [← mul_ite_zero, Complex.ofReal_mul, ← mul_sub]
  --> ⊢ ‖↑(up_ball_layer (2 * 0) i) * (… - ↑(if n = m ∧ u = t then … else 0))‖ ≤ …
  refine norm_mul_le_of_le
    (Complex.norm_of_nonneg (H.radial.ball_layer_nonneg (mem_range.2 hi))).le ?_
  --> ⊢ ‖… - …‖ ≤ M * …
  split_ifs with same
  --> same : n = m ∧ u = t  ⊢ ‖… - ↑(∑ b ∈ range up_angles, …)‖ ≤ …
  · obtain ⟨rfl, rfl⟩ := same
    --> hg : IsSeaProfile c 0 n 3 M g;  ht : u < 2;  cg : Continuous (revolve n u g)
    --> eg : ∀ (r θ φ : ℝ), revolve n u g (r • bearing θ φ) = g r θ * ↑(azimuth n u φ)
    --> e : ∀ (r θ φ : ℝ), revolve n u f (r • bearing θ φ) * revolve n u g (r • bearing θ φ) = f r θ * g r θ * (↑(azimuth n u φ) * ↑(azimuth n u φ))
    --> hc : ∀ (r : ℝ), Continuous fun x => revolve n u f (r • x) * revolve n u g (r • x)
    --> ⊢ ‖∫ (ω : Space), … * revolve n u g (up_ball_radius (2 * 0) i • ω) ∂sphereMeasure - …‖ ≤ …
    exact (H.polar.norm_sphere_sub_le (hc _) (by simp [hf.revolve_neg ht, hg.revolve_neg ht]) hu
      (e _) (polar _) N.cast_nonneg).trans_eq (by simp)
  -- Different functions of the azimuth are orthogonal.
  --> same : ¬(n = m ∧ u = t)  ⊢ ‖… - ↑0‖ ≤ …
  · rw [integral_sphere_azimuths (hc _) hu ht (e _), ite_eq_right same]
    --> ⊢ ‖(∫ (c : ℝ) in -1..1, f (up_ball_radius (2 * 0) i) (arccos c) * g (up_ball_radius (2 * 0) i) (arccos c)) * 0 - ↑0‖ ≤ …
    have := sub_pos.2 (exp_lt_one_iff.2 (neg_lt_zero.2 H.eta_pos))
    --> this : 0 < 1 - rexp (-up_polar_eta c 0)
    simpa using mul_nonneg hg.nonneg (show 0 ≤ up_half_error _ (up_polar_eta c 0) _ by
      unfold up_half_error; /-> ⊢ 0 ≤ 2 * π * (16e-32 * ↑(up_half_size up_polar) + 9 * (rexp (↑N * up_polar_eta c 0) * (rexp (-up_polar_eta c 0) ^ (4 * up_half_size up_polar) / (1 - rexp (-up_polar_eta c 0))))) -/ positivity)

variable (h : IsProblem (seaBasis (seaOf c)) c)
include h

/-- The density that the basis lacks at a point depends only on its radius. -/
theorem norm_fermiVec_sub_sq (hi : i < up_half_size 0) {x : Space} (hx : ‖x‖ = up_ball_radius 0 i) :
    ‖fermiVec (seaOf c) x - sectorProj (seaBasis (seaOf c)) c (fermiVec (seaOf c) x)‖ ^ 2 =
      up_missing (up_sea_of c) (up_degrees c) i := by
  refine (h.areBlocks.norm_sub_sq _).trans ?_
  --> ⊢ ‖fermiVec (↑(seaOf c)) x‖ ^ 2 - ∑ i ∈ slots (sectors c) fun x => up_sector c x.fst, ‖⟪(fun k i => bar (seaBasis (seaOf c) k.fst k.snd i)) i.fst i.snd, fermiVec (↑(seaOf c)) x⟫‖ ^ 2 = …
  simp only [up_missing, H.zernike_eq hi, ← sum_basisProfile_sq H.degrees_le _ (colatitude x),
    norm_fermiVec_sq, up_filling_mul, sectors, slots, sum_sigma, ← sum_azimuth_sq _ (longitude x),
    sum_mul_sum]
  refine congrArg _
    (sum_congr rfl fun m _ => sum_congr rfl fun t ht => sum_congr rfl fun j hj => ?_)
  --> m : ℕ;  x✝ : m ∈ range (up_degrees c);  t : ℕ;  ht : t ∈ range (up_copies m);  j : ℕ
  --> hj : j ∈ range (up_labels (up_degrees c - m))
  --> ⊢ ‖⟪bar (seaBasis (seaOf c) m t j), fermiVec (↑(seaOf c)) x⟫‖ ^ 2 = azimuth m t (longitude x) ^ 2 * ‖basisProfile (fermi (up_sea_of c)) m j (up_ball_radius (2 * 0) i) (colatitude x)‖ ^ 2
  rw [inner_bar_fermiVec, (H.label (mem_range.1 hj)).value (lt_two_of_copies (mem_range.1 ht))]
  --> ⊢ ‖revolve m t (basisProfile (seaOf c) m j) x‖ ^ 2 = …
  simp [revolve, axial, hx, mul_pow, mul_comm]

/-- What a field sends to the holes outside the basis. -/
theorem OnSpheres.leak (hF : OnSpheres F M S) (v : Orbital) :
    ‖(fermiProj (seaOf c) - sectorProj (seaBasis (seaOf c)) c) (inBall F v)‖ ≤
      √(∑ i ∈ range (up_half_size 0),
          up_ball_layer 0 i * (up_missing (up_sea_of c) (up_degrees c) i * S i) +
        M ^ 2 * up_hole_alias) * ‖v‖ := by
  have inside : fermiProj (seaOf c) * sectorProj (seaBasis (seaOf c)) c =
      sectorProj (seaBasis (seaOf c)) c :=
    (mul_dyads _).trans (dyads_congr fun _ _ => h.hole_bar ..)
  have Q := h.isModel.proj.sub_of_mul_eq_right (isStarProjection_fermiProj (seaOf c)) inside
  -- We test the leak `y` with itself. It is a hole outside the basis, so the missing density bounds
  -- it.
  --> Q : IsStarProjection (fermiProj ↑(seaOf c) - sectorProj (seaBasis (seaOf c)) c)
  set y := (fermiProj (seaOf c) - sectorProj (seaBasis (seaOf c)) c) (inBall F v)
  --> ⊢ ‖y‖ ≤ √(∑ i ∈ range (up_half_size 0), up_ball_layer 0 i * (up_missing (up_sea_of c) (up_degrees c) i * S i) + M ^ 2 * up_hole_alias) * ‖v‖
  have e (x) : ⟪(fermiProj (seaOf c) - sectorProj (seaBasis (seaOf c)) c) x, y⟫ = ⟪x, y⟫ :=
    (Q.isSelfAdjoint.isSymmetric x y).trans (congrArg (⟪x, · (inBall F v)⟫) Q.isIdempotentElem.eq)
  have le := hF.norm_le (kF := seaOf c) (v := bar y)
    (T := (‖y‖ ^ 2 * up_missing (up_sea_of c) (up_degrees c) ·)) H.radial
    (by rw [← bar_fermiProj, ← mul_apply_eq_comp, mul_sub, inside,
      (isStarProjection_fermiProj (seaOf c)).isIdempotentElem.eq]) fun i hi ω hω => by
        --> i : ℕ;  hi : i < up_half_size 0;  ω : Space;  hω : ‖ω‖ = 1
        --> ⊢ ‖⟪fermiVec (↑(seaOf c)) (up_ball_radius 0 i • ω), bar y⟫‖ ^ 2 ≤ ‖y‖ ^ 2 * …
        rw [inner_fermiVec_bar, Complex.norm_conj, ← e, sub_apply, fermiProj_fermiVec, mul_comm,
          ← norm_fermiVec_sub_sq H h hi (x := up_ball_radius 0 i • ω)
            (by simpa [norm_smul, hω] using (H.radial.ball_radius_pos hi).le), ← mul_pow]
        --> ⊢ ‖⟪… - (sectorProj (seaBasis (seaOf c)) c) (fermiVec (↑(seaOf c)) (up_ball_radius 0 i • ω)), y⟫‖ ^ 2 ≤ (‖fermiVec (↑(seaOf c)) (up_ball_radius 0 i • ω) - (sectorProj (seaBasis (seaOf c)) c) (fermiVec (↑(seaOf c)) (up_ball_radius 0 i • ω))‖ * ‖y‖) ^ 2
        exact pow_le_pow_left₀ (norm_nonneg _) (norm_inner_le_norm ..) 2
  --> le : ‖(inBall F) (bar y)‖ ≤ √(∑ i ∈ range (up_half_size 0), up_ball_layer 0 i * (‖y‖ ^ 2 * up_missing (up_sea_of c) (up_degrees c) i * S i) + M ^ 2 * ‖bar y‖ ^ 2 * up_hole_alias)
  simp only [norm_bar, mul_assoc, mul_left_comm (up_ball_layer ..) (‖y‖ ^ 2), ← mul_sum,
    mul_left_comm (M ^ 2), ← mul_add, sqrt_mul (sq_nonneg _), sqrt_sq (norm_nonneg _)] at le
  --> le : ‖(inBall F) (bar y)‖ ≤ ‖y‖ * √(∑ i ∈ range (up_half_size 0), up_ball_layer 0 i * (… * S i) + M ^ 2 * up_hole_alias)
  replace le := norm_pairing_le le (le_refl ‖v‖)
  --> le : ‖pairing ((inBall F) (bar y)) v‖ ≤ … * ‖v‖
  rw [inBall, pairing_mulOp _ _ (memLp_top_ball hF.continuous), pairing_eq_inner, bar_bar,
    norm_inner_symm, ← e, ← inBall, ← inner_self_re_eq_norm, inner_self_eq_norm_mul_norm,
    mul_assoc] at le
  --> le : ‖(fermiProj ↑(seaOf c) - sectorProj (seaBasis (seaOf c)) c) ((inBall F) v)‖ * ‖(fermiProj ↑(seaOf c) - sectorProj (seaBasis (seaOf c)) c) ((inBall F) v)‖ ≤ ‖y‖ * (… * ‖v‖)
  exact (norm_nonneg y).eq_or_lt.elim (fun e => e ▸ by positivity) (le_of_mul_le_mul_left le)

end Jellium.TwoSided.Exchange

end Jellium.Upper.TwoSided.Exchange.Ball

section Jellium.Upper.TwoSided.Exchange.Lobe

/-!
# Lobes

The feedback is smooth, and acts near the dipole. So its force is nearly a combination of a dozen
radial functions times spherical harmonics, which we call lobes. A lobe is a profile, so the grid
integrates it, and a tilted lobe is a combination of upright ones.

These facts are `LobeChecks.isProfile` and `LobeChecks.lobe_tilt`.
-/

open MeasureTheory Real Finset Numerics Jellium.Math Jellium.Kick Jellium.Dipoles
  Jellium.TwoSided.Sea
open scoped Shortcuts

namespace Jellium.TwoSided.Exchange

/-- A radial function times a harmonic, and times `i` if `n` is odd. -/
noncomputable def partialWave (n : ℕ) (ρ : ℝ → ℝ) (m l : ℕ) (r θ : ℝ) : ℂ :=
  unitOf n * (ρ r * meridian m l θ : ℝ)

/-- The radial function of lobe `s`. -/
noncomputable def lobeRadial (s : ℕ) (r : ℝ) : ℝ :=
  ∑ k ∈ range up_lobe_terms, up_lobe_coeff s k * bessel (up_lobe_degree s) (r * up_lobe_number k)

/-- The profile of lobe `s`, for the order `m`. -/
noncomputable abbrev lobeProfile (s m : ℕ) : ℝ → ℝ → ℂ :=
  partialWave (up_lobe_degree s) (lobeRadial s) m (up_lobe_degree s)

/-- Lobe `s` with the order `m`, and with a cosine (`t = 0`) or a sine (`t = 1`) of the azimuth. -/
noncomputable def lobe (s m t : ℕ) : Space → ℂ := revolve m t (lobeProfile s m)

/-- The assertion of `Lobes.py`, and those about the sea. -/
structure LobeChecks : Prop extends SeaChecks where
  shells_le : up_lobe_shells ≤ up_shells
  degrees_le : up_lobe_degrees ≤ 32
  in_basis : ∀ a < up_lobe_dipoles, up_lobe_degrees ≤ up_degrees (2 * a)
  number_pos : ∀ k < up_lobe_terms, 0 < up_lobe_number k
  /-- Each lobe has a tabulated degree, and is small in the strip of the radial rule. -/
  lobes : ∀ s < up_lobes, up_lobe_degree s < up_lobe_degrees ∧
    ∑ k ∈ range up_lobe_terms,
      |up_lobe_coeff s k| * exp (up_lobe_number k * up_ball_strip 0) ≤ 1 / 4

variable {s m t i L : ℕ} {η : ℝ} {ω : Space}

theorem lobeRadial_neg (r : ℝ) : lobeRadial s (-r) = (-1) ^ up_lobe_degree s * lobeRadial s r := by
  simp only [lobeRadial, neg_mul, bessel_neg, mul_sum, mul_left_comm]

theorem bearing_colatitude (x : Space) (φ : ℝ) :
    bearing (colatitude x) φ = direction (cos (colatitude x)) φ := by
  rw [direction,
    ← sin_eq_sqrt_one_sub_cos_sq (x := colatitude x) (by simp [colatitude]) (Complex.arg_le_pi _),
    bearing]

namespace LobeChecks

variable (H : LobeChecks)
include H

theorem radial : IsHalfRule 0 := H.rules 0 (by simp [up_halves])

theorem lobe_eq (hi : i < up_half_size 0) : up_lobe s i = lobeRadial s (up_ball_radius 0 i) :=
  sum_congr rfl fun k hk => by
    --> ⊢ up_lobe_coeff s k * up_bessel (up_lobe_degree s) (up_ball_radius 0 i * up_lobe_number k) = up_lobe_coeff s k * bessel (up_lobe_degree s) (up_ball_radius 0 i * up_lobe_number k)
    rw [up_bessel_eq (mul_pos (H.radial.ball_radius_pos hi) (H.number_pos k (mem_range.1 hk)))]

variable (hs : s < up_lobes)
include hs

theorem degree_lt : up_lobe_degree s < up_lobe_degrees := (H.lobes s hs).1

theorem hasExpType_radial : HasExpType (up_ball_strip 0) 0 (1 / 4) (lobeRadial s ·) := by
  push_cast [lobeRadial]
  --> ⊢ HasExpType (up_ball_strip 0) 0 (1 / 4) fun x => ∑ x_1 ∈ range up_lobe_terms, ↑(up_lobe_coeff s x_1) * ↑(bessel (up_lobe_degree s) (x * up_lobe_number x_1))
  refine (HasExpType.sum H.radial.ball_strip_pos fun k hk => .real_mul ?_ _).mono le_rfl
    (H.lobes s hs).2
  --> k : ℕ;  hk : k ∈ range up_lobe_terms
  --> ⊢ HasExpType (up_ball_strip 0) 0 (rexp (up_lobe_number k * up_ball_strip 0)) fun x => ↑(bessel (up_lobe_degree s) (x * up_lobe_number k))
  have pos := H.number_pos k (mem_range.1 hk)
  --> pos : 0 < up_lobe_number k
  exact Strip.mono (hasExpType_bessel H.radial.ball_strip_pos (abs_of_pos pos).le _)
    fun z hz => by simpa [pos] using hz.le

variable (hm : m ≤ up_lobe_degree s)
include hm

/-- The growth of a lobe at complex radii and angles. -/
theorem isProfile (hη : 0 < η) (hL : up_lobe_degrees ≤ L) :
    IsProfile (up_ball_strip 0) η L m 1 1 (lobeProfile s m) := by
  have lt := And.intro (H.degree_lt hs) H.degrees_le
  --> lt : up_lobe_degree s < up_lobe_degrees ∧ up_lobe_degrees ≤ 32
  have radial (θ) : HasExpType (up_ball_strip 0) (1 : ℕ) 1 (lobeProfile s m · θ) :=
    ((((H.hasExpType_radial hs).real_mul (meridian m (up_lobe_degree s) θ)).const_mul
      (norm_unitOf (up_lobe_degree s)).le).mono (by simp)
      (by linarith [abs_meridian_le hm (by omega) θ])).congr (by simp [partialWave, mul_comm])
  refine ⟨fun α =>
      ⟨fun x => unitOf (up_lobe_degree s) * (∑ k ∈ range up_lobe_terms,
          up_lobe_coeff s k * besselRed (up_lobe_degree s) ‖up_lobe_number k • x‖ *
            (solidY (up_lobe_degree s) m (up_lobe_number k • x) * cis α).re : ℝ),
        by fun_prop, fun r θ φ => ?_⟩,
    fun r θ => ?_, radial, fun r => ?_⟩
  --> α r θ φ : ℝ
  --> ⊢ (fun x => unitOf (up_lobe_degree s) * ↑(∑ k ∈ range up_lobe_terms, up_lobe_coeff s k * besselRed (up_lobe_degree s) ‖up_lobe_number k • x‖ * (solidY (up_lobe_degree s) (↑m) (up_lobe_number k • x) * cis α).re)) (r • bearing θ φ) = lobeProfile s m r θ * ↑(cos (↑m * φ + α))
  · simp only [smul_smul, norm_smul, norm_bearing, mul_one, norm_eq_abs, besselRed_abs,
      solidY_smul (m := m) hm, solidY_bearing, mul_assoc, ← cis_add, ← Complex.ofReal_pow,
      Complex.re_ofReal_mul, cis_re_im, partialWave, ← Complex.ofReal_mul, lobeRadial, sum_mul,
      bessel, mul_comm r, mul_left_comm (besselRed ..)]
  --> r θ : ℝ  ⊢ lobeProfile s m (-r) θ = (starRingEnd ℂ) (lobeProfile s m r θ)
  · simp [partialWave, lobeRadial_neg, conj_unitOf]; /-> ⊢ unitOf (up_lobe_degree s) * ((-1) ^ up_lobe_degree s * ↑(lobeRadial s r) * ↑(meridian m (up_lobe_degree s) θ)) = (-1) ^ up_lobe_degree s * unitOf (up_lobe_degree s) * (↑(lobeRadial s r) * ↑(meridian m (up_lobe_degree s) θ)) -/ ring
  --> r : ℝ  ⊢ HasExpType η (↑1 * ↑L) 1 (lobeProfile s m r)
  · have le (θ) := (radial θ).norm_le r
    --> le : ∀ (θ : ℝ), ‖lobeProfile s m r θ‖ ≤ 1
    unfold lobeProfile partialWave at le ⊢
    --> le : ∀ (θ : ℝ), ‖unitOf (up_lobe_degree s) * ↑(lobeRadial s r * meridian m (up_lobe_degree s) θ)‖ ≤ 1
    --> ⊢ HasExpType η (↑1 * ↑L) 1 fun θ => unitOf (up_lobe_degree s) * ↑(lobeRadial s r * meridian m (up_lobe_degree s) θ)
    simp only [Complex.ofReal_mul, ← mul_assoc] at le ⊢
    --> le : ∀ (θ : ℝ), ‖unitOf (up_lobe_degree s) * ↑(lobeRadial s r) * ↑(meridian m (up_lobe_degree s) θ)‖ ≤ 1
    --> ⊢ HasExpType η (↑1 * ↑L) 1 fun θ => unitOf (up_lobe_degree s) * ↑(lobeRadial s r) * ↑(meridian m (up_lobe_degree s) θ)
    exact (hasExpType_meridian hη hm le).mono (by norm_cast; omega) le_rfl

variable (ht : t < 2)
include ht

theorem lobe_smul (hω : ‖ω‖ = 1) (r : ℝ) :
    lobe s m t (r • ω) =
      unitOf (up_lobe_degree s) * (lobeRadial s r * realY (up_lobe_degree s) m t ω : ℝ) := by
  obtain ⟨θ, φ, rfl⟩ := exists_bearing hω
  --> θ φ : ℝ;  hω : ‖bearing θ φ‖ = 1
  --> ⊢ lobe s m t (r • bearing θ φ) = unitOf (up_lobe_degree s) * ↑(lobeRadial s r * realY (up_lobe_degree s) m t (bearing θ φ))
  rw [lobe, ((H.isProfile hs hm one_pos le_rfl).revolve_spec ht).2, realY_bearing]
  --> ⊢ lobeProfile s m r θ * ↑(azimuth m t φ) = unitOf (up_lobe_degree s) * ↑(lobeRadial s r * (meridian m (up_lobe_degree s) θ * azimuth m t φ))
  simp [partialWave, mul_assoc]

/-- The norms of a lobe on the spheres. -/
theorem onSpheres : OnSpheres (lobe s m t) 1.5 (up_lobe s · ^ 2) := by
  have h := H.isProfile hs hm one_pos le_rfl
  --> h : IsProfile (up_ball_strip 0) 1 up_lobe_degrees m 1 1 (lobeProfile s m)
  refine ⟨(h.revolve_spec ht).1, fun ω hω => mul_one (1.5 : ℝ) ▸ h.hasExpType_revolve ht hω,
    fun i hi => ?_⟩
  --> i : ℕ;  hi : i < up_half_size 0
  --> ⊢ ∫ (ω : Space), ‖lobe s m t (up_ball_radius 0 i • ω)‖ ^ 2 ∂sphereMeasure ≤ up_lobe s i ^ 2
  rw [integral_congr_ae (ae_sphere.mono fun ω hω => by
      --> ω : Space;  hω : ‖ω‖ = 1  ⊢ ‖lobe s m t (up_ball_radius 0 i • ω)‖ ^ 2 = ?m.87 ω
      rw [H.lobe_smul hs hm ht hω, norm_mul, norm_unitOf, one_mul, Complex.norm_real, norm_eq_abs,
        sq_abs, mul_pow, sq (realY ..)]),
    integral_const_mul, integral_realY_mul hm hm ht ht, H.lobe_eq hi]
  --> ⊢ (lobeRadial s (up_ball_radius 0 i) ^ 2 * if up_lobe_degree s = up_lobe_degree s ∧ m = m ∧ t = t ∧ (m = 0 → t = 0) then 1 else 0) ≤ lobeRadial s (up_ball_radius 0 i) ^ 2
  split_ifs <;> simp [sq_nonneg]

/-- Under a tilt, the lobes mix by Wigner's matrix. -/
theorem lobe_tilt (θ : ℝ) (x : Space) :
    lobe s m t (polarRotation (-θ) 0 x) =
      ∑ n ∈ range (up_lobe_degree s + 1), wigner m t θ n (up_lobe_degree s) * lobe s n t x := by
  have hc := cos_mem_Icc (colatitude x)
  --> hc : cos (colatitude x) ∈ Set.Icc (-1) 1
  rw [← polar_coordinates x, map_smul, H.lobe_smul hs hm ht (by simp), bearing_colatitude,
    realY_tilt hm ht hc, mul_sum, Complex.ofReal_sum, mul_sum]
  --> ⊢ ∑ i ∈ range (up_lobe_degree s + 1), unitOf (up_lobe_degree s) * ↑(lobeRadial s ‖x‖ * (wigner m t θ i (up_lobe_degree s) * assocLegendre (up_lobe_degree s) i (cos (colatitude x)) * azimuth i t (longitude x) / √(2 * π))) = ∑ n ∈ range (up_lobe_degree s + 1), … * lobe s n t (‖x‖ • direction (cos (colatitude x)) (longitude x))
  refine sum_congr rfl fun n hn => ?_
  --> n : ℕ;  hn : n ∈ range (up_lobe_degree s + 1)
  --> ⊢ unitOf (up_lobe_degree s) * ↑(lobeRadial s ‖x‖ * (wigner m t θ n (up_lobe_degree s) * assocLegendre (up_lobe_degree s) n (cos (colatitude x)) * azimuth n t (longitude x) / √(2 * π))) = …
  rw [H.lobe_smul hs (mem_range_succ_iff.1 hn) ht (norm_direction hc _), realY_direction hc]
  --> ⊢ … = … * (unitOf (up_lobe_degree s) * ↑(lobeRadial s ‖x‖ * (assocLegendre (up_lobe_degree s) n (cos (colatitude x)) / √(2 * π) * azimuth n t (longitude x))))
  push_cast; /-> ⊢ unitOf (up_lobe_degree s) * (↑(lobeRadial s ‖x‖) * (… * ↑(assocLegendre (up_lobe_degree s) n (cos (colatitude x))) * ↑(azimuth n t (longitude x)) / ↑√(2 * π))) = ↑(wigner m t θ n (up_lobe_degree s)) * (unitOf (up_lobe_degree s) * (↑(lobeRadial s ‖x‖) * (↑(assocLegendre (up_lobe_degree s) n (cos (colatitude x))) / ↑√(2 * π) * ↑(azimuth n t (longitude x))))) -/ ring

end LobeChecks

end Jellium.TwoSided.Exchange

end Jellium.Upper.TwoSided.Exchange.Lobe

section Jellium.Upper.TwoSided.Exchange.Schwinger

/-!
# The exchange term as a bilinear form

The term depends only on the two holes times the inserted field. It contains the inverse of `T`,
which we estimate by Schwinger's variational principle.

Here `U` multiplies by the kick, and `T` is `P U P` on the sea. The results are `seaExchange_eq` and
`NearlySolves.norm_sub_le`.
-/

open MeasureTheory Finset Jellium.Kick Jellium.Dipoles Jellium.TwoSided.Kinetic
open Complex (I)
open scoped Shortcuts

namespace Jellium.TwoSided.Exchange

/-- The bilinear form of `2 U P T⁻¹ P U - U`. -/
noncomputable def exchangeForm (kF : Fermi) (u : Space → ℂ) : Orbital →ₗ[ℂ] Orbital →ₗ[ℂ] ℂ :=
  (LinearMap.mk₂ ℂ pairing (fun _ _ _ => add_pairing ..) (fun _ _ _ => smul_pairing ..) pairing_add
    fun _ _ _ => pairing_smul ..).compl₂
    (((2 : ℂ) • Kinetic.seaKernel kF u - 1) * mulOp u).toLinearMap

/-- Up to the error `N 2`, the vector `w` is `v`, and `x` solves `T x = w` with the residual `r`. -/
structure NearlySolves (kF : Fermi) (u : Space → ℂ) (w v x r : Orbital) (N : ℕ → ℝ) : Prop where
  guess : ‖x‖ ≤ N 0
  rest : ‖r‖ ≤ N 1
  source : ‖w - v‖ ≤ N 2
  residual : ‖w - toeplitz kF u x - r‖ ≤ N 2

variable {kF : Fermi} {u f : Space → ℂ} {v v' w w' x x' r r' : Orbital} {N N' : ℕ → ℝ} {s κ δ : ℝ}

theorem seaExchange_eq (hu : MemLp u ⊤) (hf : MemLp f ⊤) :
    seaExchange kF u f v w = exchangeForm kF u (mulOp f v) (mulOp f w) := by
  rw [seaExchange, ← pairing_mulOp _ _ hf, mulOp_comm hf hu]; /-> ⊢ pairing ((mulOp f) v) ((2 • seaKernel kF u - 1) ((mulOp u) ((mulOp f) w))) = … -/ rfl

/-- The norm of the form is at most `1 + 2 ‖Z‖`, where `Z` is the amplitude of the kick. -/
theorem norm_exchangeForm_le (hu : IsGentle kF u s) (hv : ‖v‖ ≤ κ) (hw : ‖w‖ ≤ δ) :
    ‖exchangeForm kF u v w‖ ≤ κ * ((1 + 2 * s) * δ) := by
  have h := norm_seaExchange_le hu (memLp_top_const 1) v w
  --> h : ‖seaExchange kF u (fun x => 1) v w‖ ≤ ‖(mulOp fun x => 1) v‖ * ((1 + 2 * s) * ‖(mulOp fun x => 1) w‖)
  rw [seaExchange_eq hu.memLp (memLp_top_const 1), mulOp_const, one_smul] at h
  --> h : ‖((exchangeForm kF u) (1 v)) (1 w)‖ ≤ ‖1 v‖ * ((1 + 2 * s) * ‖1 w‖)
  have := hu.nonneg
  --> this : 0 ≤ s
  exact h.trans (mul_le_mul hv (by gcongr; exact hw) (by positivity) ((norm_nonneg v).trans hv))

/-- The form is continuous in both of its vectors. -/
theorem norm_exchangeForm_sub_le (hu : IsGentle kF u s) (hv : ‖v‖ ≤ κ ∧ ‖v - v'‖ ≤ δ)
    (hw : ‖w‖ ≤ κ ∧ ‖w - w'‖ ≤ δ) :
    ‖exchangeForm kF u v w - exchangeForm kF u v' w'‖ ≤ (1 + 2 * s) * δ * (2 * κ + δ) := by
  refine ((congrArg norm ?_).trans_le (norm_add_le_of_le (norm_exchangeForm_le hu hv.1 hw.2)
    (norm_exchangeForm_le hu hv.2 (norm_sub_le_of_le hw.1 hw.2)))).trans_eq (by ring)
  --> ⊢ … = ((exchangeForm kF u) v) (w - w') + ((exchangeForm kF u) (v - v')) (w - (w - w'))
  simp only [LinearMap.map_sub, LinearMap.sub_apply]
  --> ⊢ … = ((exchangeForm kF u) v) w - ((exchangeForm kF u) v) w' + (((exchangeForm kF u) v) w - ((exchangeForm kF u) v') w - (((exchangeForm kF u) v) w - ((exchangeForm kF u) v') w - (((exchangeForm kF u) v) w' - ((exchangeForm kF u) v') w')))
  ring

variable (hu : IsWeakKick kF u)
include hu

/-- The form, as two scalar products. -/
theorem exchangeForm_eq :
    exchangeForm kF u v w =
      2 * pairing (fermiProj kF (mulOp u v)) (seaInverse kF u (fermiProj kF (mulOp u w))) -
        pairing v (mulOp u w) := by
  change pairing v ((2 : ℂ) • Kinetic.seaKernel kF u (mulOp u w) - mulOp u w) = _
  --> ⊢ pairing v (2 • (seaKernel kF u) ((mulOp u) w) - (mulOp u) w) = …
  rw [pairing_sub, pairing_smul, pairing_fermiProj, pairing_mulOp _ _ hu.memLp,
    ← seaKernel_fermiProj hu, seaKernel_eq hu]
  --> ⊢ 2 * pairing v ((mulOp u * fermiProj ↑kF * seaInverse (↑kF) u) ((fermiProj ↑kF) ((mulOp u) w))) - pairing v ((mulOp u) w) = 2 * pairing v ((mulOp u) ((fermiProj ↑kF) …)) - pairing v ((mulOp u) w)
  rfl

/-- The form is symmetric, so two components don't mix. -/
theorem exchangeForm_add_sub :
    exchangeForm kF u (v + I • w) (v - I • w) = exchangeForm kF u v v + exchangeForm kF u w w := by
  have comm : exchangeForm kF u w v = exchangeForm kF u v w := by
    rw [exchangeForm_eq hu, exchangeForm_eq hu, pairing_comm, pairing_seaInverse hu, pairing_comm w,
      pairing_mulOp _ _ hu.memLp]
  simp only [LinearMap.map_sub, LinearMap.map_add₂, LinearMap.smul_apply, LinearMap.map_smul,
    smul_eq_mul, comm]
  --> ⊢ ((exchangeForm kF u) v) v + I * ((exchangeForm kF u) v) w - (I * ((exchangeForm kF u) v) w + I * (I * ((exchangeForm kF u) w) w)) = …
  linear_combination -exchangeForm kF u w w * Complex.I_sq

/-- **Schwinger's principle**: the residuals enter only through their product. -/
theorem NearlySolves.norm_sub_le (h : NearlySolves kF u w v x r N)
    (h' : NearlySolves kF u w' v' x' r' N') (hκ : ‖seaInverse kF u‖ ≤ κ) :
    ‖pairing w (seaInverse kF u w') - (pairing x' v + pairing x r')‖ ≤
      N' 0 * N 2 + N 0 * N' 2 + (N 1 + N 2) * (κ * (N' 1 + N' 2)) := by
  refine (congrArg norm ?_).trans_le (norm_add_le_of_le
    (norm_add_le_of_le (norm_pairing_le h'.guess h.source) (norm_pairing_le h.guess h'.residual))
    (norm_pairing_le (norm_add_le_of_le h.rest h.residual)
      ((seaInverse kF u).le_of_opNorm_le_of_le hκ (norm_add_le_of_le h'.rest h'.residual))))
  --> ⊢ … = pairing x' (w - v) + pairing x (w' - (toeplitz (↑kF) u) x' - r') + pairing (r + (w - (toeplitz (↑kF) u) x - r)) ((seaInverse (↑kF) u) (r' + (w' - (toeplitz (↑kF) u) x' - r')))
  simp only [add_sub_cancel, ContinuousLinearMap.map_sub, seaInverse_toeplitz hu, pairing_sub,
    sub_pairing, pairing_toeplitz _ _ hu.memLp, toeplitz_seaInverse hu, pairing_comm w x']
  --> ⊢ … = pairing x' w - pairing x' v + (pairing x w' - pairing x ((toeplitz (↑kF) u) x') - pairing x r') + (pairing w ((seaInverse (↑kF) u) w') - pairing x w' - (pairing x' w - pairing x ((toeplitz (↑kF) u) x')))
  ring

end Jellium.TwoSided.Exchange

end Jellium.Upper.TwoSided.Exchange.Schwinger

section Jellium.Upper.TwoSided.Exchange.Matrix

/-!
# The exchange term between lobes

The dressed holes are symmetric about the axis, so only lobes of the same order are coupled. The
grid gives their components in the basis of the sea, and there `T†` is nearly the inverse of `T`.

This file reads `Lobes.py`, and its result is `LobeChecks.norm_form_sub_le`.
-/

open MeasureTheory Real Finset Metric Numerics Jellium.Math Jellium.Dipoles
open Jellium.Math Jellium.Kick Jellium.Dipoles Jellium.TwoSided.Sea
open scoped Shortcuts ComplexConjugate ComplexInnerProductSpace

namespace Jellium.TwoSided.Exchange

/-- The dressed holes of dipole `a` are nearly `component a 0 ± i component a 1`. -/
noncomputable def component (a z : ℕ) : Orbital :=
  seaVector (seaBasis (seaOf (2 * a))) (2 * a) (up_vectors (2 * a) + z) 0

/-- The profile of the kick times power `p + 1` of a component. -/
noncomputable def kickedProfile (a z p : ℕ) (r θ : ℝ) : ℂ :=
  cis (kickAngle (2 * a) r θ) * vectorProfile (2 * a) (up_vectors (2 * a) + z) r θ ^ (p + 1)

/-- A real combination of lobes, all with cosines or all with sines. -/
noncomputable def lobeSum (w : ℕ → ℕ → ℝ) (t : ℕ) (x : Space) : ℂ :=
  ∑ p ∈ slots (range up_lobes) (up_lobe_degree · + 1),
    w p.1 p.2 * conj (unitOf (up_lobe_degree p.1)) * lobe p.1 p.2 t x

variable {a b c i l m n o p s t u z L N : ℕ} {f g : ℕ → ℝ}

section Sectors

variable (h : IsProblem (seaBasis (seaOf c)) c) (ht : t < up_copies m)
include h ht

theorem inner_sectorVec (hu : u < up_copies n) (hi : i < up_sector c n) :
    ⟪bar (seaBasis (seaOf c) n u i), sectorVec (seaBasis (seaOf c)) c m t f⟫ =
      (if n = m ∧ u = t then f i else 0 : ℝ) := by
  rw [sectorVec, inner_sum, sum_congr rfl fun j hj => by
    --> j : ℕ;  hj : j ∈ range (up_sector c m)
    --> ⊢ ⟪bar (seaBasis (seaOf c) n u i), ↑(f j) • bar (seaBasis (seaOf c) m t j)⟫ = ?m.40 j
    rw [inner_smul_right, ← pairing_eq_inner, pairing_comm, pairing_eq_inner, bar_bar,
      ← inner_conj_symm, h.inner_eq hu hi ht (mem_range.1 hj)]]
  --> ⊢ ∑ j ∈ range (up_sector c m), ↑(f j) * (starRingEnd ℂ) (if (n = m ∧ u = t) ∧ i = j then 1 else 0) = ↑(if n = m ∧ u = t then f i else 0)
  by_cases e : n = m ∧ u = t
  --> e : n = m ∧ u = t
  exacts [by simp [← e.1, e.2, hi], by simp [e]]

/-- In coordinates, the bilinear pairing has the parities as its signs. -/
theorem pairing_sectorVec (hn : t < up_copies n) :
    pairing (sectorVec (seaBasis (seaOf c)) c n t fun i => parity n i * g i)
        (sectorVec (seaBasis (seaOf c)) c m t f) =
      (if n = m then ∑ i ∈ range (up_sector c n), g i * f i else 0 : ℝ) := by
  rw [sectorVec, sum_pairing, ite_sum_zero, Complex.ofReal_sum]
  --> ⊢ ∑ i ∈ range (up_sector c n), pairing (↑(parity n i * g i) • bar (seaBasis (seaOf c) n t i)) … = ∑ i ∈ range (up_sector c n), ↑(if n = m then g i * f i else 0)
  refine sum_congr rfl fun i hi => ?_
  --> i : ℕ;  hi : i ∈ range (up_sector c n)  ⊢ … = ↑(if n = m then g i * f i else 0)
  rw [mem_range] at hi
  --> hi : i < up_sector c n
  rw [h.bar_eq hn hi, smul_smul, ← Complex.ofReal_mul, mul_right_comm, parity_mul_self,
    smul_pairing, pairing_eq_inner, inner_sectorVec h ht hn hi, ← Complex.ofReal_mul]
  --> ⊢ ↑(1 * g i * if n = m ∧ t = t then f i else 0) = ↑(if n = m then g i * f i else 0)
  simp

end Sectors

namespace LobeChecks

variable (H : LobeChecks) (ha : a < up_lobe_dipoles)
include H ha

theorem dipole_lt : a < up_dipoles := ha.trans_le (Nat.mul_le_mul_right _ H.shells_le)

theorem grid : OnGrid (2 * a) 0 := H.shell (H.dipole_lt ha) two_pos

theorem problem : IsProblem (seaBasis (seaOf (2 * a))) (2 * a) := H.ownProblem (H.dipole_lt ha)

variable (hz : z < 2)
include hz

theorem order_eq : up_vector_order (2 * a) (up_vectors (2 * a) + z) = 0 :=
  (H.problem ha).order_extra

theorem toFun_component :
    (component a z).toFun =ᵐ[volume] axial (vectorProfile (2 * a) (up_vectors (2 * a) + z)) := by
  simpa only [H.order_eq ha hz, revolve_zero_zero, component] using
    (H.grid ha).toFun_vector (v := up_vectors (2 * a) + z) two_pos

/-- The checker's table holds the real and imaginary parts of `kickedProfile`, with the weights of
the spheres. -/
theorem kicked_eq (hi : i < up_half_size 0) (hb : b < up_angles) :
    up_kicked a z p t b i = up_ball_layer 0 i *
      if t = 0 then (atNode 0 (kickedProfile a z p) i b).re
      else (atNode 0 (kickedProfile a z p) i b).im := by
  have G := H.grid ha
  --> G : OnGrid (2 * a) 0
  suffices atNode 0 (vectorProfile (2 * a) (up_vectors (2 * a) + z)) i b =
      ⟨up_dressed a z b i 0, up_dressed a z b i 1⟩ by
    --> this : atNode 0 (vectorProfile (2 * a) (up_vectors (2 * a) + z)) i b = { re := up_dressed a z b i 0, im := up_dressed a z b i 1 }
    rw [up_kicked, ← (cis_re_im _).1, ← (cis_re_im _).2, up_complex_power_eq, G.angle_eq hb, ← this]
    --> ⊢ (up_ball_layer 0 i * if t = 0 then (cis (kickAngle (2 * a) (up_ball_radius 0 i) (up_half_angle up_polar b)) * atNode 0 (vectorProfile (2 * a) (up_vectors (2 * a) + z)) i b ^ (p + 1)).re else (cis (kickAngle (2 * a) (up_ball_radius 0 i) (up_half_angle up_polar b)) * atNode 0 (vectorProfile (2 * a) (up_vectors (2 * a) + z)) i b ^ (p + 1)).im) = …
    rfl
  refine (sum_labels G.degrees_le fun j n l =>
    up_vector _ _ j * partialWave n (seaRadial _ n) _ l _ _).trans ?_
  --> ⊢ ∑ n ∈ range (up_degrees (2 * a)), ∑ p ∈ range ((n + 2 - up_vector_order (2 * a) (up_vectors (2 * a) + z)) / 2), ↑(up_vector (2 * a) (up_vectors (2 * a) + z) (up_labels (n - up_vector_order (2 * a) (up_vectors (2 * a) + z)) + p)) * partialWave n (seaRadial (seaOf (2 * a)) n) (up_vector_order (2 * a) (up_vectors (2 * a) + z)) (n - 2 * p) (up_ball_radius 0 i) (up_half_angle up_polar b) = …
  apply Complex.ext <;> simp only [Complex.re_sum, Complex.im_sum] <;>
    refine sum_congr rfl fun n _ => ?_ <;> obtain e | e := n.mod_two_eq_zero_or_one <;>
    simp [partialWave, unitOf, e, H.order_eq ha hz, up_dressed_slice, G.zernike_eq hi,
      H.meridian_eq hb, mul_sum, mul_left_comm (seaRadial ..)]

/-- At complex points, `kickedProfile` grows slowly enough for the rules of the grid. -/
theorem isProfile_kicked (hp : p < 2) :
    IsSeaProfile (2 * a) 0 0 (p + 1)
      (exp (up_sea_height 0) ^ 2 *
        (up_vector_mass (2 * a) (up_vectors (2 * a) + z) * √up_sea) ^ (p + 1))
      (kickedProfile a z p) := by
  have G := H.grid ha
  --> G : OnGrid (2 * a) 0
  have vector (v) : IsSeaProfile _ _ (up_vector_order _ v) 1 (up_vector_mass _ v * √up_sea)
      (vectorProfile (2 * a) v) :=
    (G.sum fun _ hi => (G.basis hi).real_mul _).mono le_rfl (sum_mul ..).ge
  --> vector : ∀ (v : ℕ), IsSeaProfile (2 * a) 0 (up_vector_order (2 * a) v) 1 (up_vector_mass (2 * a) v * √up_sea) (vectorProfile (2 * a) v)
  have hole := H.order_eq ha hz ▸ vector (up_vectors (2 * a) + z)
  --> hole : IsSeaProfile (2 * a) 0 0 1 (up_vector_mass (2 * a) (up_vectors (2 * a) + z) * √up_sea) (vectorProfile (2 * a) (up_vectors (2 * a) + z))
  interval_cases p
  on_goal 2 => replace hole := hole.pair hole
  --> hp : 0 < 2
  --> ⊢ IsSeaProfile (2 * a) 0 0 (0 + 1) (rexp (up_sea_height 0) ^ 2 * … ^ (0 + 1)) (kickedProfile a z 0)
  all_goals
    refine (((G.root.pair G.root).pair hole).mono le_rfl (by simp [sq])).congr ?_
    simp [kickedProfile, rootProfile_sq, sq]

section Lobe

variable (hs : s < up_lobes) (hm : m ≤ up_lobe_degree s) (ht : t < up_copies m)
include hs hm ht

/-- An integral with a lobe, summed over the radii first. -/
theorem norm_integral_sub_le {ρ : ℝ → ℝ} (hp : p < 2) (hu : u < up_copies n)
    (hρ : FitsGrid (2 * a) 0 L n 1 1 (partialWave N ρ n l))
    (hL : L + p * up_degrees (2 * a) ≤ up_degrees (2 * a) + up_lobe_degrees)
    (e : ∀ i < up_half_size 0, f i = ρ (up_ball_radius 0 i)) :
    ‖(∫ x in ball 0 (up_extent 0), revolve n u (partialWave N ρ n l) x *
          revolve m t (fun r θ => lobeProfile s m r θ * kickedProfile a z p r θ) x) -
        (if n = m ∧ u = t then
          ∑ b ∈ range up_angles, up_meridian_share n l (up_lobe_degree s) b *
            (up_unit_sign N (up_lobe_degree s) * ∑ i ∈ range (up_half_size 0),
              f i * up_lobe s i * up_kicked a z p ((N + up_lobe_degree s) % 2) b i)
          else 0 : ℝ)‖ ≤
      up_lobe_alias a z p := by
  obtain ⟨G, kicked⟩ := And.intro (H.grid ha) (H.isProfile_kicked ha hz hp)
  --> G : OnGrid (2 * a) 0
  --> kicked : IsSeaProfile (2 * a) 0 0 (p + 1) (rexp (up_sea_height 0) ^ 2 * (up_vector_mass (2 * a) (up_vectors (2 * a) + z) * √up_sea) ^ (p + 1)) (kickedProfile a z p)
  have own {L} := H.isProfile (L := L) hs hm G.eta_pos
  --> own : ∀ {L : ℕ}, up_lobe_degrees ≤ L → IsProfile (up_ball_strip 0) (up_polar_eta (2 * a) 0) L m 1 1 (lobeProfile s m)
  refine le_of_eq_of_le
    (congrArg (fun y : ℝ => ‖_ - (y : ℂ)‖) (ite_congr rfl (fun same => ?_) fun _ => rfl))
    (norm_integral_sub_gridSum G hρ
      (((own (H.in_basis a ha)).mul kicked (.inl rfl)).mono (by omega) (one_mul _).le) hu
      (lt_two_of_copies ht) fun r =>
        ((hρ.polar r).mul (((own le_rfl).polar r).mul (kicked.polar r))).mono ?_ (by simp))
  --> same : n = m ∧ u = t
  --> ⊢ … = gridSum 0 fun i b => (atNode 0 (partialWave N ρ n l) i b * atNode 0 (fun r θ => lobeProfile s m r θ * kickedProfile a z p r θ) i b).re
  · simp only [gridSum, mul_sum]
    --> ⊢ ∑ x ∈ range up_angles, ∑ i ∈ range (up_half_size 0), up_meridian_share n l (up_lobe_degree s) x * (up_unit_sign N (up_lobe_degree s) * (f i * up_lobe s i * up_kicked a z p ((N + up_lobe_degree s) % 2) x i)) = ∑ x ∈ range (up_half_size 0), ∑ i ∈ range up_angles, up_ball_layer 0 x * (up_solid_angle i * (atNode 0 (partialWave N ρ n l) x i * atNode 0 … x i).re)
    refine sum_comm.trans (sum_congr rfl fun i hi => sum_congr rfl fun b hb => ?_)
    --> i : ℕ;  hi : i ∈ range (up_half_size 0);  b : ℕ;  hb : b ∈ range up_angles
    --> ⊢ up_meridian_share n l (up_lobe_degree s) b * (up_unit_sign N (up_lobe_degree s) * (f i * up_lobe s i * up_kicked a z p ((N + up_lobe_degree s) % 2) b i)) = up_ball_layer 0 i * (up_solid_angle b * (atNode 0 (partialWave N ρ n l) i b * atNode 0 … i b).re)
    rw [mem_range] at hi hb
    --> hi : i < up_half_size 0;  hb : b < up_angles
    rw [H.kicked_eq ha hz hi hb, Nat.add_mod, e i hi, H.lobe_eq hi, same.1]
    --> ⊢ up_meridian_share m l (up_lobe_degree s) b * (up_unit_sign N (up_lobe_degree s) * (ρ (up_ball_radius 0 i) * lobeRadial s (up_ball_radius 0 i) * (up_ball_layer 0 i * if (N % 2 + up_lobe_degree s % 2) % 2 = 0 then (atNode 0 (kickedProfile a z p) i b).re else (atNode 0 (kickedProfile a z p) i b).im))) = up_ball_layer 0 i * (up_solid_angle b * (atNode 0 (partialWave N ρ m l) i b * …).re)
    obtain x | x := N.mod_two_eq_zero_or_one <;>
      obtain y | y := (up_lobe_degree s).mod_two_eq_zero_or_one <;>
      simp [atNode, partialWave, unitOf, up_unit_sign, up_meridian_share, H.meridian_eq hb,
        x, y] <;> ring
  --> r : ℝ
  --> ⊢ ↑1 * ↑L + (↑1 * ↑up_lobe_degrees + ↑(p + 1) * ↑(up_degrees (2 * a))) ≤ ↑(2 * (up_degrees (2 * a) + up_lobe_degrees))
  · norm_cast
    --> ⊢ 1 * L + (1 * up_lobe_degrees + (p + 1) * up_degrees (2 * a)) ≤ 2 * (up_degrees (2 * a) + up_lobe_degrees)
    linarith

/-- The pairing with a kicked lobe, as an integral against a function of a definite order. -/
theorem pairing_eq {v : Orbital} {F : Space → ℂ} (hv : v.toFun =ᵐ[volume] F) :
    pairing v (mulOp (seaKick (2 * a)) (inBall (lobe s m t) (component a z))) =
      ∫ x in ball 0 (up_extent 0),
        F x * revolve m t (fun r θ => lobeProfile s m r θ * kickedProfile a z 0 r θ) x := by
  rw [pairing_eq_integral hv (toFun_mulOp (H.grid ha).isKick.memLp _),
    ← integral_indicator measurableSet_ball]
  --> ⊢ ∫ (x : Space), F x * (seaKick (2 * a) x * ….toFun x) = ∫ (x : Space), (ball 0 (up_extent 0)).indicator (fun x => …) x
  refine integral_congr_ae ((toFun_inBall (H.onSpheres hs hm (lt_two_of_copies ht)).continuous
    (H.toFun_component ha hz)).mono fun x e => ?_)
  --> x : Space
  --> e : ((inBall (lobe s m t)) (component a z)).toFun x = (ball 0 (up_extent 0)).indicator (fun x => lobe s m t x * axial (vectorProfile (2 * a) (up_vectors (2 * a) + z)) x) x
  --> ⊢ (fun x => …) x = …
  simp only [e]
  --> ⊢ F x * (seaKick (2 * a) x * (ball 0 (up_extent 0)).indicator (fun x => lobe s m t x * axial (vectorProfile (2 * a) (up_vectors (2 * a) + z)) x) x) = …
  simp only [Set.indicator, seaKick_eq, lobe, revolve, axial, kickedProfile]
  split_ifs <;> ring

omit hz in
theorem mem_sectors : ⟨m, t⟩ ∈ sectors (2 * a) :=
  Sea.mem_sectors.2 ⟨(hm.trans_lt (H.degree_lt hs)).trans_le (H.in_basis a ha), ht⟩

/-- The grid gives the components of a kicked lobe in the basis of the sea, up to aliasing. -/
theorem norm_source_sub_le :
    ‖sectorProj (seaBasis (seaOf (2 * a))) (2 * a)
          (mulOp (seaKick (2 * a)) (inBall (lobe s m t) (component a z))) -
        sectorVec (seaBasis (seaOf (2 * a))) (2 * a) m t (up_lobe_source a z s m)‖ ≤
      up_dimension (2 * a) 1 * up_lobe_alias a z 0 := by
  obtain ⟨G, h⟩ := And.intro (H.grid ha) (H.problem ha)
  --> G : OnGrid (2 * a) 0;  h : IsProblem (seaBasis (seaOf (2 * a))) (2 * a)
  rw [← show sectorProj (seaBasis (seaOf (2 * a))) (2 * a) (sectorVec ..) = sectorVec .. from
      h.areBlocks.dyads_sum (H.mem_sectors ha hs hm ht) _ (up_lobe_source a z s m ·),
    ← ContinuousLinearMap.map_sub, sectorProj, blockProj, dyads_apply]
  --> ⊢ ‖∑ i ∈ slots (sectors (2 * a)) fun x => up_sector (2 * a) x.fst, ⟪bar (seaBasis (seaOf (2 * a)) i.fst.fst i.fst.snd i.snd), (mulOp (seaKick (2 * a))) … - sectorVec (seaBasis (seaOf (2 * a))) (2 * a) ⟨m, t⟩.fst ⟨m, t⟩.snd (up_lobe_source a z s m)⟫ • bar (seaBasis (seaOf (2 * a)) i.fst.fst i.fst.snd i.snd)‖ ≤ …
  refine (norm_sum_le_of_le _ (n := fun _ => up_lobe_alias a z 0) fun ⟨⟨n, u⟩, i⟩ hk => ?_).trans_eq
    (by simp [up_dimension, ← sum_sectors, slots])
  --> x✝ : (_ : (_ : ℕ) × ℕ) × ℕ;  n u i : ℕ
  --> hk : ⟨⟨n, u⟩, i⟩ ∈ slots (sectors (2 * a)) fun x => up_sector (2 * a) x.fst
  --> ⊢ ‖⟪bar (seaBasis (seaOf (2 * a)) ⟨⟨n, u⟩, i⟩.fst.fst ⟨⟨n, u⟩, i⟩.fst.snd ⟨⟨n, u⟩, i⟩.snd), …⟫ • bar (seaBasis (seaOf (2 * a)) ⟨⟨n, u⟩, i⟩.fst.fst ⟨⟨n, u⟩, i⟩.fst.snd ⟨⟨n, u⟩, i⟩.snd)‖ ≤ up_lobe_alias a z 0
  obtain ⟨⟨-, hu⟩, hi⟩ : (_ ∧ u < up_copies n) ∧ i < up_sector _ n :=
    (mem_sigma.1 hk).imp Sea.mem_sectors.1 mem_range.1
  --> hi : i < up_sector (2 * a) n;  hu : u < up_copies n
  rw [norm_smul, h.areBlocks.norm_eq hk, mul_one, inner_sub_right, inner_sectorVec h ht hu hi,
    ← pairing_eq_inner, H.pairing_eq ha hz hs hm ht ((G.label hi).toFun (lt_two_of_copies hu)),
    ite_congr rfl (fun e => by
      --> e : n = m ∧ u = t  ⊢ up_lobe_source a z s m i = ?m.325
      rw [up_lobe_source, up_lobe_size, ite_eq_left hm, ← e.1, ite_eq_left hi]) fun _ => rfl]
  --> ⊢ ‖(∫ (x : Space) in ball 0 (up_extent 0), revolve n u (basisProfile (seaOf (2 * a)) n i) x * revolve m t (fun r θ => lobeProfile s m r θ * kickedProfile a z 0 r θ) x) - ↑(if n = m ∧ u = t then ∑ b ∈ range up_angles, up_meridian_share n (up_ell n i) (up_lobe_degree s) b * up_lobe_ray a z s (n + up_level i) b else 0)‖ ≤ up_lobe_alias a z 0
  exact H.norm_integral_sub_le ha hz hs hm ht two_pos hu
    ((G.basis hi).mono le_rfl
      (sqrt_le_one.2 ((div_le_one (by positivity)).2 (by nlinarith [two_le_pi]))))
    (by simp) fun _ => G.zernike_eq

/-- The guess and its residual also hold for the true kick, up to what the basis leaves out. -/
theorem nearlySolves :
    letI V := sectorVec (seaBasis (seaOf (2 * a))) (2 * a) m t
    NearlySolves (seaOf (2 * a)) (seaKick (2 * a))
      (fermiProj (seaOf (2 * a)) (mulOp (seaKick (2 * a)) (inBall (lobe s m t) (component a z))))
      (V (up_lobe_source a z s m)) (V fun i => parity m i * up_lobe_guess a z s m i)
      (V (up_lobe_rest a z s m)) (up_lobe_norm a z s m) := by
  obtain ⟨G, h⟩ := And.intro (H.grid ha) (H.problem ha)
  --> G : OnGrid (2 * a) 0;  h : IsProblem (seaBasis (seaOf (2 * a))) (2 * a)
  have mem := H.mem_sectors ha hs hm ht
  --> mem : ⟨m, t⟩ ∈ sectors (2 * a)
  have size {f g : ℕ → ℝ} (e : ∀ i, f i ^ 2 = g i ^ 2) :
      ‖sectorVec (seaBasis (seaOf (2 * a))) (2 * a) m t f‖ ≤
        √(∑ i ∈ range (up_sector (2 * a) m), g i ^ 2) :=
    le_sqrt_of_sq_le (((h.areBlocks.block mem).norm_sum_sq _).trans_le (by simp [e]))
  have guess := size (f := fun i => parity m i * up_lobe_guess a z s m i)
    (g := up_lobe_guess a z s m) fun i => by rw [mul_pow, sq, parity_mul_self, one_mul]
  -- The true operator differs little from its matrix in the basis.
  --> guess : ‖sectorVec (seaBasis (seaOf (2 * a))) (2 * a) m t fun i => parity m i * up_lobe_guess a z s m i‖ ≤ √(∑ i ∈ range (up_sector (2 * a) m), up_lobe_guess a z s m i ^ 2)
  have model := ContinuousLinearMap.le_of_opNorm_le_of_le _ h.isModel.hsLe_toeplitz.norm_le guess
  --> model : ‖(toeplitz (↑(seaOf (2 * a))) (seaKick (2 * a)) - 1 - sectorOp (seaBasis (seaOf (2 * a))) (2 * a) (kickMatrix (2 * a))) (sectorVec (seaBasis (seaOf (2 * a))) (2 * a) m t fun i => parity m i * up_lobe_guess a z s m i)‖ ≤ 2 * (0.71 * up_leak (2 * a) + up_inner_error (2 * a)) * √(∑ i ∈ range (up_sector (2 * a) m), up_lobe_guess a z s m i ^ 2)
  have hF := H.onSpheres hs hm (lt_two_of_copies ht)
  -- The source errs by what leaks out of the basis, and by the aliasing of the grid.
  --> hF : OnSpheres (lobe s m t) 1.5 fun x => up_lobe s x ^ 2
  have leak := (hF.leak G h (mulOp (seaKick (2 * a)) (component a z))).trans
    (mul_le_mul_of_nonneg_left (norm_mulOp_apply_le G.isKick.memLp (G.isKick.norm_eq · |>.le)
      (le_sqrt_of_sq_le (h.norm_vector_sq (Nat.succ_pos _)).le)) (sqrt_nonneg _))
  --> leak : ‖(fermiProj ↑(seaOf (2 * a)) - sectorProj (seaBasis (seaOf (2 * a))) (2 * a)) ((inBall (lobe s m t)) ((mulOp (seaKick (2 * a))) (component a z)))‖ ≤ √(∑ i ∈ range (up_half_size 0), up_ball_layer 0 i * (up_missing (up_sea_of (2 * a)) (up_degrees (2 * a)) i * up_lobe s i ^ 2) + 1.5 ^ 2 * up_hole_alias) * (1 * √(up_vector_square (2 * a) (up_vectors (2 * a) + z)))
  rw [inBall, mulOp_comm (memLp_top_ball hF.continuous) G.isKick.memLp, one_mul, ← inBall,
    sub_apply] at leak
  --> leak : ‖(fermiProj ↑(seaOf (2 * a))) ((mulOp (seaKick (2 * a))) ((inBall (lobe s m t)) (component a z))) - (sectorProj (seaBasis (seaOf (2 * a))) (2 * a)) ((mulOp (seaKick (2 * a))) ((inBall (lobe s m t)) (component a z)))‖ ≤ … * …
  have source := (norm_sub_le_norm_sub_add_norm_sub ..).trans
    (add_le_add leak (H.norm_source_sub_le ha hz hs hm ht))
  refine ⟨guess, size fun _ => rfl, le_add_of_le_of_nonneg source ((norm_nonneg _).trans model),
    (congrArg norm ?_).trans_le (norm_sub_le_of_le source model)⟩
  rw [sub_sub, sub_sub, sub_sub, sub_apply, add_sub_left_comm, add_apply, one_apply_eq_self,
    sub_right_inj, add_right_inj]
  -- Within the basis, the checker's residual is exact.
  --> ⊢ sectorVec (seaBasis (seaOf (2 * a))) (2 * a) m t (up_lobe_rest a z s m) = sectorVec (seaBasis (seaOf (2 * a))) (2 * a) m t (up_lobe_source a z s m) - (… + (sectorOp (seaBasis (seaOf (2 * a))) (2 * a) (kickMatrix (2 * a))) (sectorVec (seaBasis (seaOf (2 * a))) (2 * a) m t fun i => parity m i * up_lobe_guess a z s m i))
  simp only [sectorVec, sectorOp, h.areBlocks.blockOp_sum mem, ← sum_add_distrib, ← sum_sub_distrib,
    ← add_smul, ← sub_smul]
  --> ⊢ ∑ i ∈ range (up_sector (2 * a) m), ↑(up_lobe_rest a z s m i) • bar (seaBasis (seaOf (2 * a)) m t i) = ∑ x ∈ range (up_sector (2 * a) m), (↑(up_lobe_source a z s m x) - (↑(parity m x * up_lobe_guess a z s m x) + ∑ x_1 ∈ range (up_sector (2 * a) m), ↑(kickMatrix (2 * a) m x x_1) * ↑(parity m x_1 * up_lobe_guess a z s m x_1))) • bar (seaBasis (seaOf (2 * a)) m t x)
  refine sum_congr rfl fun i hi => congrArg (· • _) ?_
  --> i : ℕ;  hi : i ∈ range (up_sector (2 * a) m)
  --> ⊢ ↑(up_lobe_rest a z s m i) = ↑(up_lobe_source a z s m i) - (↑(parity m i * up_lobe_guess a z s m i) + ∑ x ∈ range (up_sector (2 * a) m), ↑(kickMatrix (2 * a) m i x) * …)
  norm_cast
  --> ⊢ up_lobe_rest a z s m i = up_lobe_source a z s m i - (parity m i * up_lobe_guess a z s m i + ∑ i_1 ∈ range (up_sector (2 * a) m), kickMatrix (2 * a) m i i_1 * (parity m i_1 * up_lobe_guess a z s m i_1))
  simp only [kickMatrix, mul_assoc, ← mul_assoc (parity ..), parity_mul_self, one_mul]
  --> ⊢ up_lobe_rest a z s m i = up_lobe_source a z s m i - (… + ∑ i_1 ∈ range (up_sector (2 * a) m), seaMatrix (2 * a) 0 m i i_1 * up_lobe_guess a z s m i_1)
  have skip (w x) : (if w = 0x8000000000000 then 0 else up_fix_value 1 w * x) = _ :=
    ite_eq_right_iff.2 fun e => by simp [e, up_fix_value]
  --> skip : ∀ (w : ℕ) (x : ℝ), (if w = 2251799813685248 then 0 else up_fix_value 1 w * x) = up_fix_value 1 w * x
  simp only [up_lobe_rest, up_lobe_size, ite_eq_left hm, ite_eq_left (mem_range.1 hi), skip]
  --> ⊢ up_lobe_source a z s m i - ((-1) ^ (m + up_level i) * up_lobe_guess a z s m i + ∑ x ∈ range (up_sector (2 * a) m), up_fix_value 1 (up_matrix 0 (2 * a) m i x) * up_lobe_guess a z s m x) = …
  rfl

/-- **One element** of the matrix, between lobe `o` with the order `n` and lobe `s` with the order
`m`. -/
theorem norm_element_sub_le (ho : o < up_lobes) (hn : n ≤ up_lobe_degree o) (hu : t < up_copies n) :
    ‖exchangeForm (seaOf (2 * a)) (seaKick (2 * a)) (inBall (lobe o n t) (component a z))
          (inBall (lobe s m t) (component a z)) -
        (if n = m then up_lobe_element a z o s n else 0 : ℝ)‖ ≤
      up_lobe_error a z o n s m := by
  have h := H.problem ha
  --> h : IsProblem (seaBasis (seaOf (2 * a))) (2 * a)
  refine (congrArg norm ?_).trans_le (norm_sub_le_of_le
    (norm_mul_le_of_le Complex.norm_two.le ((H.nearlySolves ha hz ho hn hu).norm_sub_le h.isWeakKick
      (H.nearlySolves ha hz hs hm ht) h.defectLe.norm_seaInverse))
    (H.norm_integral_sub_le ha hz hs hm ht one_lt_two hu
      (H.isProfile ho hn (H.grid ha).eta_pos le_rfl) (by omega) fun _ => H.lobe_eq))
  rw [exchangeForm_eq h.isWeakKick, pairing_sectorVec h hu ht, pairing_sectorVec h ht hu,
    H.pairing_eq ha hz hs hm ht
      (toFun_inBall (H.onSpheres ho hn (lt_two_of_copies ht)).continuous (H.toFun_component ha hz)),
    mul_sub, sub_sub_sub_comm]
  refine congrArg₂ _ (congrArg _ (setIntegral_congr_fun measurableSet_ball fun x hx => ?_)) ?_
  --> x : Space;  hx : x ∈ ball 0 (up_extent 0)
  --> ⊢ (ball 0 (up_extent 0)).indicator (fun x => lobe o n t x * axial (vectorProfile (2 * a) (up_vectors (2 * a) + z)) x) x * revolve m t (fun r θ => lobeProfile s m r θ * kickedProfile a z 0 r θ) x = revolve n t (partialWave (up_lobe_degree o) (lobeRadial o) n (up_lobe_degree o)) x * revolve m t (fun r θ => lobeProfile s m r θ * kickedProfile a z 1 r θ) x
  · simp only [Set.indicator_of_mem hx, lobe, lobeProfile, revolve, axial, kickedProfile]; ring
  · obtain rfl | e := eq_or_ne n m
    --> hm : n ≤ up_lobe_degree s;  ht : t < up_copies n  ⊢ (long)
    exacts [by simp [up_lobe_element, up_lobe_pair, sum_add_distrib], by simp [e, e.symm]]

end Lobe

/-- The form for a combination of lobes, whose coefficients are at most `f`. -/
theorem norm_form_sub_le {w : ℕ → ℕ → ℝ} (ht : t < 2) (h₀ : ∀ s < up_lobes, t = 1 → w s 0 = 0)
    (hw : ∀ s < up_lobes, ∀ m ≤ up_lobe_degree s, |w s m| ≤ f s) :
    ‖exchangeForm (seaOf (2 * a)) (seaKick (2 * a)) (inBall (lobeSum w t) (component a z))
          (inBall (lobeSum w t) (component a z)) -
        ∑ o ∈ range up_lobes, ∑ s ∈ range up_lobes,
          conj (unitOf (up_lobe_degree o) * unitOf (up_lobe_degree s)) *
            (∑ m ∈ range (min (up_lobe_degree o) (up_lobe_degree s) + 1),
              w o m * w s m * up_lobe_element a z o s m : ℝ)‖ ≤
      ∑ o ∈ range up_lobes, ∑ s ∈ range up_lobes, ∑ n ∈ range (up_lobe_degree o + 1),
        ∑ m ∈ range (up_lobe_degree s + 1), f o * f s * up_lobe_error a z o n s m := by
  unfold lobeSum slots
  rw [inBall_sum fun p hp => by
      --> p : (_ : ℕ) × ℕ;  hp : p ∈ (range up_lobes).sigma fun k => range ((fun x => up_lobe_degree x + 1) k)
      --> ⊢ Continuous (lobe p.fst p.snd t)
      simp only [mem_sigma, mem_range, Nat.lt_succ_iff] at hp
      --> hp : p.fst < up_lobes ∧ p.snd ≤ up_lobe_degree p.fst
      exact (H.onSpheres hp.1 hp.2 ht).continuous,
    sum_sigma, LinearMap.map_sum₂]
  refine norm_sum_sub_sum fun o ho => ?_
  --> o : ℕ;  ho : o < up_lobes  ⊢ (long)
  rw [map_sum]
  refine norm_sum_sub_sum fun s hs => ?_
  --> s : ℕ;  hs : s < up_lobes
  --> ⊢ ‖(… (∑ s ∈ range ((fun x => up_lobe_degree x + 1) o), (↑(w ⟨o, s⟩.fst ⟨o, s⟩.snd) * (starRingEnd ℂ) (unitOf (up_lobe_degree ⟨o, s⟩.fst))) • (inBall (lobe ⟨o, s⟩.fst ⟨o, s⟩.snd t)) (component a z))) (∑ s_1 ∈ range ((fun x => up_lobe_degree x + 1) s), (↑(w ⟨s, s_1⟩.fst ⟨s, s_1⟩.snd) * (starRingEnd ℂ) (unitOf (up_lobe_degree ⟨s, s_1⟩.fst))) • (inBall (lobe ⟨s, s_1⟩.fst ⟨s, s_1⟩.snd t)) (component a z)) - …‖ ≤ …
  rw [LinearMap.map_sum₂, ← min_add_add_right, ← range_inter_range, ← sum_ite_mem,
    Complex.ofReal_sum, mul_sum]
  --> ⊢ ‖∑ i ∈ …, ((exchangeForm (seaOf (2 * a)) (seaKick (2 * a))) ((↑(w ⟨o, i⟩.fst ⟨o, i⟩.snd) * (starRingEnd ℂ) (unitOf (up_lobe_degree ⟨o, i⟩.fst))) • (inBall (lobe ⟨o, i⟩.fst ⟨o, i⟩.snd t)) (component a z))) … - ∑ i ∈ range (up_lobe_degree o + 1), … * ↑(if i ∈ range (up_lobe_degree s + 1) then w o i * w s i * up_lobe_element a z o s i else 0)‖ ≤ …
  refine norm_sum_sub_sum fun n hn => ?_
  --> n : ℕ;  hn : n < (fun x => up_lobe_degree x + 1) o
  --> ⊢ ‖(… ((↑(w ⟨o, n⟩.fst ⟨o, n⟩.snd) * (starRingEnd ℂ) (unitOf (up_lobe_degree ⟨o, n⟩.fst))) • (inBall (lobe ⟨o, n⟩.fst ⟨o, n⟩.snd t)) (component a z))) … - … * ↑(if n ∈ range (up_lobe_degree s + 1) then w o n * w s n * up_lobe_element a z o s n else 0)‖ ≤ …
  rw [map_sum, ← sum_ite_eq _ n fun m => w o n * w s m * up_lobe_element a z o s n,
    Complex.ofReal_sum, mul_sum]
  refine norm_sum_sub_sum fun m hm => ?_
  --> m : ℕ;  hm : m < (fun x => up_lobe_degree x + 1) s
  --> ⊢ ‖… ((↑(w ⟨s, m⟩.fst ⟨s, m⟩.snd) * (starRingEnd ℂ) (unitOf (up_lobe_degree ⟨s, m⟩.fst))) • (inBall (lobe ⟨s, m⟩.fst ⟨s, m⟩.snd t)) (component a z)) - … * ↑(if n = m then w o n * w s m * up_lobe_element a z o s n else 0)‖ ≤ …
  rw [Nat.lt_succ_iff] at hn hm
  --> hn : n ≤ up_lobe_degree o;  hm : m ≤ up_lobe_degree s
  have le {t} (ht hu) := norm_mul_le_of_le
    (norm_mul_le_of_le ((Complex.norm_real _).trans_le (hw o ho n hn))
      ((Complex.norm_real _).trans_le (hw s hs m hm)))
    (H.norm_element_sub_le (t := t) ha hz hs hm ht ho hn hu)
  -- The order 0 has no sine, and there the coefficient vanishes.
  --> le : ∀ {t : ℕ}, t < up_copies m → t < up_copies n → ‖↑(w o n) * ↑(w s m) * (((exchangeForm (seaOf (2 * a)) (seaKick (2 * a))) ((inBall (lobe o n t)) (component a z))) ((inBall (lobe s m t)) (component a z)) - ↑(if n = m then up_lobe_element a z o s n else 0))‖ ≤ f o * f s * up_lobe_error a z o n s m
  by_cases e : t = 1 ∧ (n = 0 ∨ m = 0)
  --> e : t = 1 ∧ (n = 0 ∨ m = 0)
  · refine le_trans ?_ ((norm_nonneg _).trans (le (Nat.succ_pos _) (Nat.succ_pos _)))
    obtain ⟨e, rfl | rfl⟩ := e <;> simp [h₀ _ _ e, ho, hs]
  --> e : ¬(t = 1 ∧ (n = 0 ∨ m = 0))
  refine ((congrArg norm ?_).trans_le (norm_mul_le_of_le
    (show ‖conj (unitOf (up_lobe_degree o) * unitOf (up_lobe_degree s))‖ ≤ 1 by simp)
    (le (t := t) (lt_copies_iff.2 (by omega)) (lt_copies_iff.2 (by omega))))).trans_eq (one_mul _)
  --> ⊢ … = (starRingEnd ℂ) (unitOf (up_lobe_degree o) * unitOf (up_lobe_degree s)) * (↑(w o n) * ↑(w s m) * (((exchangeForm (seaOf (2 * a)) (seaKick (2 * a))) ((inBall (lobe o n t)) (component a z))) ((inBall (lobe s m t)) (component a z)) - ↑(if n = m then up_lobe_element a z o s n else 0)))
  simp only [LinearMap.map_smul, LinearMap.smul_apply, smul_eq_mul, map_mul]
  split_ifs <;> push_cast <;> ring

end LobeChecks

end Jellium.TwoSided.Exchange

end Jellium.Upper.TwoSided.Exchange.Matrix

section Jellium.Upper.TwoSided.Exchange.Misfit

/-!
# What the lobes miss of the force

If the feedback acts at a point of the axis, then each component of its force has a definite order.
So the polar rule gives the norm of the misfit on each sphere.

The result is `ExchangeChecks.onSpheres_misfit`.
-/

open MeasureTheory Real Finset Numerics Jellium.Kick Jellium.Math Jellium.Dipoles
open Jellium.Math Jellium.Growth Jellium.Dipoles Jellium.TwoSided.Sea Jellium.TwoSided.Kinetic
open scoped Shortcuts ComplexConjugate

namespace Jellium.TwoSided.Exchange

/-- The assertion of `Orbits.py`. -/
structure OrbitChecks : Prop where
  eta_pos : 0 < up_orbit_eta
  strip_le : up_ball_strip 0 ≤ up_orbit_strip
  rate_nonneg : 0 ≤ up_orbit_rate
  heights : ∀ b < up_spot_heights, |up_spot_height b| ≤ 1
  circles : ∀ l < up_lobe_degrees, ∀ m < l + 1, 0 < |up_circle_height l m|

/-- All the assertions that the exchange term needs. -/
structure ExchangeChecks : Prop extends LobeChecks where
  tops : TopChecks
  orbits : OrbitChecks

/-- Component `k` of the force, if the feedback acts at the pole of orbit `o`. -/
noncomputable def poleForce (o : ℕ) (k : Fin 3) : Space → ℂ :=
  feedbackField (.axis k) (onAxis (up_orbit_radius o))

/-- The lobes that imitate `poleForce`. -/
noncomputable def poleFit (o k : ℕ) (x : Space) : ℂ :=
  ∑ s ∈ range up_lobes, up_orbit_fit o (1 - k / 2) s * conj (unitOf (up_lobe_degree s)) *
    lobe s (min (1 - k / 2) (up_lobe_degree s)) (k % 2) x

/-- The profile of `poleForce - poleFit`, for the order `m`. -/
noncomputable def missProfile (o m : ℕ) (r θ : ℝ) : ℝ :=
  4 * (if m = 0 then up_orbit_radius o - r * cos θ else -(r * sin θ) / √2) *
      up_derived_at 1 4 (gapSq (up_orbit_radius o) r θ) -
    ∑ s ∈ range up_lobes, up_orbit_fit o m s * (lobeRadial s r * meridian m (up_lobe_degree s) θ)

variable {m t : ℕ} {η r M N Y : ℝ}

theorem feedbackField_axis (k : Fin 3) (y x : Space) :
    feedbackField (.axis k) y x = (4 * (y - x) k * up_derived_at 1 4 (‖x - y‖ ^ 2) : ℝ) := by
  rw [feedbackField, ← ofSpace_sub, jet_ofSpace, norm_sub_rev x, up_derived_at_norm_sq]
  --> ⊢ 2 * ↑(match Op.axis k with | Op.one => (derived 0 4).eval (y - x) | Op.axis k => 2 * (y - x).ofLp k * (derived 1 4).eval (y - x) | Op.laplace => 6 * (derived 1 4).eval (y - x) + 4 * ‖y - x‖ ^ 2 * (derived 2 4).eval (y - x)) = ↑(4 * (y - x).ofLp k * (derived 1 4).eval (y - x))
  push_cast; /-> ⊢ 2 * (2 * ↑((y - x).ofLp k) * ↑((derived 1 4).eval (y - x))) = 4 * ↑((y - x).ofLp k) * ↑((derived 1 4).eval (y - x)) -/ ring

/-- The polar rule, for a function that needn't have a parity. -/
theorem integral_sphere_sq_le {F : Space → ℂ} {g : ℝ → ℝ → ℝ} (h : IsHalfRule up_polar)
    (hF : Continuous F) (ht : t < up_copies m) (hN : 0 ≤ N)
    (e : ∀ r θ φ : ℝ, F (r • bearing θ φ) = (g r θ * azimuth m t φ : ℝ))
    (hg : ∀ ρ φ, |ρ| = |r| → HasExpType η N M fun θ => F (ρ • bearing θ φ)) :
    ∫ ω, ‖F (r • ω)‖ ^ 2 ∂sphereMeasure ≤
      ∑ b ∈ range up_angles, up_solid_angle b *
          (1 / 2 * (g r (up_half_angle up_polar b) ^ 2 + g (-r) (up_half_angle up_polar b) ^ 2)) +
        M ^ 2 * up_half_error up_polar η (2 * N) := by
  obtain ⟨φ, hφ⟩ : ∃ φ, 1 ≤ azimuth m t φ := ⟨t * (π / 2) / m, by
    --> ⊢ 1 ≤ azimuth m t (↑t * (π / 2) / ↑m)
    rw [azimuth_eq_sqrt (lt_two_of_copies ht),
      mul_div_cancel_of_imp' (by simpa using (lt_copies_iff.1 ht).2)]
    --> ⊢ 1 ≤ √↑(up_copies m) * cos (↑t * (π / 2) - ↑t * (π / 2))
    simp [up_copies]⟩
  have grows {ρ} (hρ : |ρ| = |r|) : HasExpType η (2 * N) (M ^ 2) fun θ => (g ρ θ ^ 2 : ℝ) :=
    (one_mul M ▸ (hg ρ φ hρ).const_mul (c := (azimuth m t φ)⁻¹) (R := 1)
      (by simpa using inv_le_one_of_one_le₀ (hφ.trans (le_abs_self _)))).norm_sq.congr
      fun θ => by simp only [e]; norm_cast; rw [norm_eq_abs, sq_abs]; /-> ρ : ℝ;  hρ : |ρ| = |r|;  θ : ℝ  ⊢ ((azimuth m t φ)⁻¹ * (g ρ θ * azimuth m t φ)) ^ 2 = g ρ θ ^ 2 -/ field
  -- The mean of the squares at two opposite points is even, so the rule applies to it.
  have rule := h.norm_sphere_sub_le
    (F := fun ω => (1 / 2 : ℝ) * ((‖F (r • ω)‖ ^ 2 : ℝ) + (‖F (-r • ω)‖ ^ 2 : ℝ))) (by fun_prop)
    (by simp [add_comm, map_ofNat]) ht
    (fun θ φ => by simp only [e, Complex.norm_real, norm_eq_abs, sq_abs]; push_cast; /-> hφ : 1 ≤ azimuth m t φ✝;  θ : ℝ  ⊢ 1 / 2 * ((↑(g r θ) * ↑(azimuth m t φ)) ^ 2 + (↑(g (-r) θ) * ↑(azimuth m t φ)) ^ 2) = 1 / 2 * (↑(g r θ) ^ 2 + ↑(g (-r) θ) ^ 2) * (↑(azimuth m t φ) * ↑(azimuth m t φ)) -/ ring)
    (((grows rfl).add (grows (abs_neg r))).real_mul (1 / 2)) (by positivity)
  --> rule : ‖∫ (ω : Space), ↑(1 / 2) * (↑(‖F (r • ω)‖ ^ 2) + ↑(‖F (-r • ω)‖ ^ 2)) ∂sphereMeasure - ↑(∑ b ∈ range (up_half_size up_polar), 4 * π * up_half_weight up_polar b * (↑(1 / 2) * (↑(g r (up_half_angle up_polar b) ^ 2) + ↑(g (-r) (up_half_angle up_polar b) ^ 2))).re)‖ ≤ |1 / 2| * (M ^ 2 + M ^ 2) * up_half_error up_polar η (2 * N)
  rw [integral_const_mul,
    integral_add (integrable_sphere (by fun_prop)) (integrable_sphere (by fun_prop)),
    ← integral_sphere_comp (.neg ℝ) (Y := fun ω => (‖F (-r • ω)‖ ^ 2 : ℝ)) (by fun_prop),
    abs_of_pos one_half_pos] at rule
  --> rule : ‖↑(1 / 2) * (∫ (a : Space), ↑(‖F (r • a)‖ ^ 2) ∂sphereMeasure + ∫ (ω : Space), ↑(‖F (-r • (LinearIsometryEquiv.neg ℝ) ω)‖ ^ 2) ∂sphereMeasure) - …‖ ≤ 1 / 2 * (M ^ 2 + M ^ 2) * up_half_error up_polar η (2 * N)
  replace rule := (Complex.re_le_norm _).trans rule
  --> rule : (↑(1 / 2) * (∫ (a : Space), ↑(‖F (r • a)‖ ^ 2) ∂sphereMeasure + ∫ (ω : Space), ↑(‖F (-r • (LinearIsometryEquiv.neg ℝ) ω)‖ ^ 2) ∂sphereMeasure) - ↑(∑ b ∈ range (up_half_size up_polar), 4 * π * up_half_weight up_polar b * (↑(1 / 2) * (↑(g r (up_half_angle up_polar b) ^ 2) + ↑(g (-r) (up_half_angle up_polar b) ^ 2))).re)).re ≤ 1 / 2 * (M ^ 2 + M ^ 2) * up_half_error up_polar η (2 * N)
  simp only [LinearIsometryEquiv.coe_neg, neg_smul_neg, integral_complex_ofReal, Complex.sub_re,
    Complex.re_ofReal_mul, Complex.add_re, Complex.ofReal_re, up_angles, up_solid_angle] at rule ⊢
  --> rule : 1 / 2 * (∫ (x : Space), ‖F (r • x)‖ ^ 2 ∂sphereMeasure + ∫ (x : Space), ‖F (r • x)‖ ^ 2 ∂sphereMeasure) - ∑ x ∈ range (up_half_size up_polar), 4 * π * up_half_weight up_polar x * (1 / 2 * (g r (up_half_angle up_polar x) ^ 2 + g (-r) (up_half_angle up_polar x) ^ 2)) ≤ …
  --> ⊢ … ≤ ∑ b ∈ range (up_half_size up_polar), 4 * π * up_half_weight up_polar b * … + …
  linarith

namespace ExchangeChecks

variable (H : ExchangeChecks) (o : ℕ) (k : Fin 3)
include H

/-- The misfit has the order 0 for the component along the axis, and 1 for the other two. -/
theorem misfit_bearing (r θ φ : ℝ) :
    (poleForce o k - poleFit o k) (r • bearing θ φ) =
      (missProfile o (1 - k / 2) r θ * azimuth (1 - k / 2) (k % 2) φ : ℝ) := by
  rw [missProfile, sub_mul, sum_mul, Complex.ofReal_sub, Complex.ofReal_sum, Pi.sub_apply, poleFit]
  refine congrArg₂ HSub.hSub ?_ (sum_congr rfl fun s hs => ?_)
  --> ⊢ poleForce o k (r • bearing θ φ) = ↑((4 * if 1 - ↑k / 2 = 0 then up_orbit_radius o - r * cos θ else -(r * sin θ) / √2) * up_derived_at 1 4 (gapSq (up_orbit_radius o) r θ) * azimuth (1 - ↑k / 2) (↑k % 2) φ)
  · rw [poleForce, feedbackField_axis, norm_sub_onAxis, Complex.ofReal_inj]
    --> ⊢ 4 * (onAxis (up_orbit_radius o) - r • bearing θ φ).ofLp k * … = (4 * if 1 - ↑k / 2 = 0 then up_orbit_radius o - r * cos θ else -(r * sin θ) / √2) * up_derived_at 1 4 (gapSq (up_orbit_radius o) r θ) * azimuth (1 - ↑k / 2) (↑k % 2) φ
    fin_cases k <;> simp [bearing, onAxis, azimuth] <;> field
  --> s : ℕ;  hs : s ∈ range up_lobes
  --> ⊢ ↑(up_orbit_fit o (1 - ↑k / 2) s) * (starRingEnd ℂ) (unitOf (up_lobe_degree s)) * lobe s (min (1 - ↑k / 2) (up_lobe_degree s)) (↑k % 2) (r • bearing θ φ) = ↑(up_orbit_fit o (1 - ↑k / 2) s * (lobeRadial s r * meridian (1 - ↑k / 2) (up_lobe_degree s) θ) * azimuth (1 - ↑k / 2) (↑k % 2) φ)
  rw [H.lobe_smul (mem_range.1 hs) (min_le_right ..) (Nat.mod_lt _ two_pos) (norm_bearing ..),
    mul_assoc, ← mul_assoc (conj _), Complex.conj_mul', realY_bearing, up_orbit_fit]
  --> ⊢ ↑(if 1 - ↑k / 2 ≤ up_lobe_degree s then up_orbit_coeff o (1 - ↑k / 2) s else 0) * (↑‖unitOf (up_lobe_degree s)‖ ^ 2 * ↑(lobeRadial s r * (meridian … (up_lobe_degree s) θ * azimuth (min (1 - ↑k / 2) (up_lobe_degree s)) (↑k % 2) φ))) = ↑((if 1 - ↑k / 2 ≤ up_lobe_degree s then up_orbit_coeff o (1 - ↑k / 2) s else 0) * … * azimuth (1 - ↑k / 2) (↑k % 2) φ)
  split_ifs with le
  --> le : 1 - ↑k / 2 ≤ up_lobe_degree s
  --> ⊢ ↑(up_orbit_coeff o (1 - ↑k / 2) s) * … = ↑(up_orbit_coeff o (1 - ↑k / 2) s * … * azimuth (1 - ↑k / 2) (↑k % 2) φ)
  exacts [by simp [min_eq_left le, mul_assoc], by simp]

/-- The checker bounds what the lobes miss of the force. -/
theorem onSpheres_misfit :
    OnSpheres (poleForce o k - poleFit o k) (up_orbit_growth o (1 - k / 2))
      (up_orbit_misfit o (1 - k / 2)) := by
  have ht := Nat.mod_lt k two_pos
  --> ht : ↑k % 2 < 2
  have lobes {s} (hs : s ∈ range up_lobes) :=
    H.isProfile (mem_range.1 hs) (Nat.min_le_right (1 - k / 2) _) H.orbits.eta_pos le_rfl
  -- The force is entire and bounded in a tube, so both the radial and the polar rule apply.
  --> lobes : ∀ {s : ℕ}, s ∈ range up_lobes → IsProfile (up_ball_strip 0) up_orbit_eta up_lobe_degrees (min (1 - ↑k / 2) (up_lobe_degree s)) 1 1 (lobeProfile s (min (1 - ↑k / 2) (up_lobe_degree s)))
  have entire : Differentiable ℂ fun p =>
      2 * jet 4 (.axis k) (ofSpace (onAxis (up_orbit_radius o)) - p) := by fun_prop
  have tube (p : ComplexPoint) (hp : ‖p.im‖ ≤ up_orbit_strip) :=
    norm_mul_le_of_le Complex.norm_two.le (H.tops.feedback_le (o := .axis k)
      (p := ofSpace (onAxis (up_orbit_radius o)) - p) nofun (le_of_eq_of_le (by simp) hp) 0).1
  --> tube : ∀ (p : ComplexPoint), ‖p.im‖ ≤ up_orbit_strip → ‖2 * jet (4 + 0) (Op.axis k) (ofSpace (onAxis (up_orbit_radius o)) - p)‖ ≤ 2 * up_feedback_top up_orbit_strip
  have hc : Continuous (poleForce o k - poleFit o k) :=
    (entire.continuous.comp continuous_ofSpace).sub
      (continuous_finsetSum _ fun s hs => ((lobes hs).revolve_spec ht).1.const_mul _)
  refine ⟨hc, fun ω hω => ((hasExpType_of_tube entire H.radial.ball_strip_pos
      (fun p hp => tube p (hp.trans H.orbits.strip_le)) hω).mono (by simp) le_rfl).sub
      (.sum H.radial.ball_strip_pos fun s hs =>
        .const_mul ((H.onSpheres (mem_range.1 hs) (min_le_right ..) ht).grows ω hω) (by simp)),
    fun i hi => ?_⟩
  -- On each sphere, the azimuth is integrated exactly.
  --> i : ℕ;  hi : i < up_half_size 0
  --> ⊢ ∫ (ω : Space), ‖(poleForce o k - poleFit o ↑k) (up_ball_radius 0 i • ω)‖ ^ 2 ∂sphereMeasure ≤ up_orbit_misfit o (1 - ↑k / 2) i
  refine (integral_sphere_sq_le H.polar hc (lt_copies_iff.2 (by omega)) (Nat.cast_nonneg _)
    (H.misfit_bearing o k) fun r φ hr => ?_).trans_eq
    (congrArg (· + _) (sum_congr rfl fun b hb => ?_))
  --> r φ : ℝ;  hr : |r| = |up_ball_radius 0 i|
  --> ⊢ HasExpType up_orbit_eta (↑up_lobe_degrees) (up_orbit_growth o (1 - ↑k / 2)) fun θ => (poleForce o k - poleFit o ↑k) (r • bearing θ φ)
  · refine ((hasExpType_meridian_of_tube entire H.orbits.eta_pos (sinh_eq _ ▸ tube)
      (hr.trans_le (H.radial.abs_ball_radius_le hi)) φ).mono (by simp) le_rfl).sub
      (.sum H.orbits.eta_pos fun s hs => .const_mul ?_ (by simp))
    --> s : ℕ;  hs : s ∈ range up_lobes
    --> ⊢ HasExpType up_orbit_eta (↑up_lobe_degrees) 1.5 fun θ => lobe s (min (1 - ↑k / 2) (up_lobe_degree s)) (↑k % 2) (r • bearing θ φ)
    simpa [lobe, (lobes hs).revolve_spec ht, mul_comm] using
      ((lobes hs).polar r).const_mul (norm_azimuth_le _ (k % 2) φ)
  --> b : ℕ;  hb : b ∈ range up_angles
  --> ⊢ up_solid_angle b * (1 / 2 * (missProfile o (1 - ↑k / 2) (up_ball_radius 0 i) (up_half_angle up_polar b) ^ 2 + missProfile o (1 - ↑k / 2) (-up_ball_radius 0 i) (up_half_angle up_polar b) ^ 2)) = up_solid_angle b * (1 / 2 * (up_orbit_miss o (1 - ↑k / 2) i b 1 ^ 2 + up_orbit_miss o (1 - ↑k / 2) i b (-1) ^ 2))
  · rw [mem_range] at hb
    --> hb : b < up_angles
    simp only [missProfile, up_orbit_miss, gapSq, H.polar.cos_angle hb, H.lobe_eq hi,
      show sin (up_half_angle up_polar b) = _ from sin_arccos _, H.meridian_eq hb, lobeRadial_neg,
      one_pow, one_mul, neg_one_mul]

end ExchangeChecks

end Jellium.TwoSided.Exchange

end Jellium.Upper.TwoSided.Exchange.Misfit

section Jellium.Upper.TwoSided.Kinetic.Balls

/-!
# How the numerics denote complex balls, derivatives and points

A complex ball is a function of its three parts, and `Encloses` has the rules for computing with
such balls. This file reads `Arithmetic.py` and `Spots.py`.
-/

open Finset Numerics Jellium.Math

namespace Jellium.TwoSided.Kinetic

/-- `z` lies in the ball with the centre `B 0 + i B 1` and the radius `B 2`. -/
def Encloses (B : ℕ → ℝ) (z : ℂ) : Prop := ‖z - ⟨B 0, B 1⟩‖ ≤ B 2

/-- The number of a differential operator. -/
def Op.code : Op → ℕ
  | axis k => k
  | laplace => 3
  | one => 4

/-- The point with height number `b` on sphere `j`, for a dipole of length `d`. -/
noncomputable def spot (d : ℝ) (j b : ℕ) : Space :=
  up_spot_radius d j • direction (up_spot_height b) 0

variable {B C : ℕ → ℝ} {z w : ℂ} {r : ℝ}

theorem Op.order_code (o : Op) : up_op_order o.code = o.order := by
  cases o <;> simp [up_op_order, code, order]

theorem up_absolute_eq (x y : ℝ) : up_absolute x y = ‖(⟨x, y⟩ : ℂ)‖ :=
  (Complex.norm_eq_sqrt_sq_add_sq ⟨x, y⟩).symm

theorem encloses_pick (h : ‖z - w‖ ≤ r) : Encloses (up_pick w.re w.im r) z := h

namespace Encloses

theorem congr (h : Encloses B z) (e : w = z) : Encloses B w := e ▸ h

theorem add (h : Encloses B z) (h' : Encloses C w) : Encloses (fun p => B p + C p) (z + w) :=
  (congrArg norm (add_sub_add_comm z w ⟨B 0, B 1⟩ ⟨C 0, C 1⟩)).trans_le (norm_add_le_of_le h h')

theorem sum {ι : Type} {s : Finset ι} {B : ι → ℕ → ℝ} {z : ι → ℂ}
    (h : ∀ i ∈ s, Encloses (B i) (z i)) : Encloses (∑ i ∈ s, B i ·) (∑ i ∈ s, z i) :=
  (congrArg norm (by simp [Complex.ext_iff])).trans_le (norm_sum_le_of_le s h)

theorem mul (h : Encloses B z) (h' : Encloses C w) :
    Encloses (up_multiply (B 0) (B 1) (B 2) (C 0) (C 1) (C 2)) (z * w) := by
  change ‖z * w - (⟨B 0, B 1⟩ : ℂ) * ⟨C 0, C 1⟩‖ ≤ up_absolute .. * _ + _ * (up_absolute .. + _)
  --> ⊢ ‖z * w - { re := B 0, im := B 1 } * { re := C 0, im := C 1 }‖ ≤ up_absolute (B 0) (B 1) * C 2 + B 2 * (up_absolute (C 0) (C 1) + C 2)
  simp only [up_absolute_eq]
  --> ⊢ … ≤ ‖{ re := B 0, im := B 1 }‖ * C 2 + B 2 * (‖{ re := C 0, im := C 1 }‖ + C 2)
  exact (congrArg norm (by ring)).trans_le (norm_add_le_of_le (norm_mul_le_of_le le_rfl h')
    (norm_mul_le_of_le h (norm_add_le_of_le le_rfl h')))

theorem real_mul {s : ℝ} (hw : ‖w - s‖ ≤ r) (h : Encloses B z) :
    Encloses (up_multiply s 0 r (B 0) (B 1) (B 2)) (w * z) := (encloses_pick hw).mul h

/-- A nearby number lies in a wider ball. -/
theorem widen (h : Encloses B z) (hw : ‖w - z‖ ≤ r) :
    Encloses (fun p => B p + up_pick 0 0 r p) w := by
  simpa using h.add (encloses_pick (z := w - z) (w := 0) (by simpa))

theorem double (h : Encloses B z) : Encloses (2 * B ·) (2 * z) := by
  simpa only [two_mul] using h.add h

theorem neg (h : Encloses B z) : Encloses (fun p => up_pick (-1) (-1) 1 p * B p) (-z) :=
  (congrArg norm (by simp [up_pick, Complex.ext_iff, neg_add_eq_sub])).trans_le
    ((norm_sub_rev ..).trans_le (h.trans_eq (one_mul _).symm))

/-- The largest real part that a multiple of an enclosed number can have. -/
theorem re_mul_le (h : Encloses B z) (w : ℂ) :
    (w * z).re ≤ w.re * B 0 - w.im * B 1 + up_absolute w.re w.im * B 2 := by
  have h := (Complex.re_le_norm _).trans (norm_mul_le_of_le (up_absolute_eq w.re w.im).ge h)
  --> h : ({ re := w.re, im := w.im } * (z - { re := B 0, im := B 1 })).re ≤ up_absolute w.re w.im * B 2
  rwa [mul_sub, Complex.sub_re, sub_le_iff_le_add'] at h

end Encloses

end Jellium.TwoSided.Kinetic

end Jellium.Upper.TwoSided.Kinetic.Balls

section Jellium.Upper.TwoSided.Exchange.Term

/-!
# The exchange term of the kinetic energy

We resolve the force along axes that are tilted towards the spot, replace it by tilted lobes, and
expand these in upright ones. The misfit matters only where the holes are.

This file reads `Orbits.py`, and its result is `ExchangeChecks.encloses`.
-/

open MeasureTheory Real Finset Metric Numerics Jellium.Math Jellium.Dipoles
open Jellium.Math Jellium.Kick Jellium.Growth Jellium.Dipoles Jellium.TwoSided.Sea
  Jellium.TwoSided.Kinetic
open scoped Shortcuts ComplexConjugate ComplexInnerProductSpace

namespace Jellium.TwoSided.Exchange

variable {a b i j o : ℕ} {σ : ℝ} {k : Fin 3} {x y : Space} (R : Space ≃ₗᵢ[ℝ] Space)

theorem OnSpheres.comp {F M S} (h : OnSpheres F M S) : OnSpheres (fun x => F (R x)) M S := by
  have := h.continuous
  --> this : Continuous F
  refine ⟨by fun_prop, fun ω hω => by simpa using h.grows (R ω) (by simpa),
    fun i hi => le_of_eq_of_le ?_ (h.le i hi)⟩
  --> i : ℕ;  hi : i < up_half_size 0
  --> ⊢ ∫ (ω : Space), ‖F (R (up_ball_radius 0 i • ω))‖ ^ 2 ∂sphereMeasure = ∫ (ω : Space), ‖F (up_ball_radius 0 i • ω)‖ ^ 2 ∂sphereMeasure
  simpa only [integral_complex_ofReal, Complex.ofReal_inj, map_smul] using
    integral_sphere_comp R (Y := fun ω => (‖F (up_ball_radius 0 i • ω)‖ ^ 2 : ℝ)) (by fun_prop)

namespace ExchangeChecks

variable (H : ExchangeChecks)
include H

/-- The sum over the components of the force doesn't depend on the axes. -/
theorem sum_seaExchange {kF : Fermi} {u : Space → ℂ} (hu : MemLp u ⊤) (v w : Orbital) :
    ∑ k, seaExchange kF u (feedbackField (.axis k) y) v w =
      ∑ k, exchangeForm kF u (mulOp (fun x => feedbackField (.axis k) (R y) (R x)) v)
        (mulOp (fun x => feedbackField (.axis k) (R y) (R x)) w) := by
  have hf (k) := (H.tops.cells.isSchwartz_field (.axis k) y).memLp ⊤
  --> hf : ∀ (k : Fin 3), MemLp (feedbackField (Op.axis k) y) ⊤ volume
  let B := EuclideanSpace.basisFun (Fin 3) ℝ
  have e (k x) : feedbackField (.axis k) (R y) (R x) =
      ∑ i, (R (B i) k : ℂ) * feedbackField (.axis i) y x := by
    simp only [feedbackField_axis, ← map_sub, R.norm_map]
    --> ⊢ ↑(4 * (R (y - x)).ofLp k * up_derived_at 1 4 (‖x - y‖ ^ 2)) = ∑ x_1, ↑((R (B x_1)).ofLp k) * ↑(4 * (y - x).ofLp x_1 * up_derived_at 1 4 (‖x - y‖ ^ 2))
    nth_rw 1 [← B.sum_repr (y - x)]
    --> ⊢ ↑(4 * (R (∑ i, (B.repr (y - x)).ofLp i • B i)).ofLp k * up_derived_at 1 4 (‖x - y‖ ^ 2)) = …
    simp [B, Fin.sum_univ_three]; ring
  have unit (i j) : ∑ k, (R (B i) k * R (B j) k : ℂ) = (if j = i then 1 else 0 : ℝ) := by
    rw [← B.inner_eq_ite, ← R.inner_map_map]; /-> ⊢ ∑ k, ↑((R (B i)).ofLp k) * ↑((R (B j)).ofLp k) = ↑(inner ℝ (R (B j)) (R (B i))) -/ norm_cast
  simp only [e, mulOp_sum fun k _ => hf k, _root_.sum_apply, _root_.smul_apply, map_sum,
    LinearMap.map_smul, LinearMap.sum_apply, LinearMap.smul_apply, smul_eq_mul, ← mul_assoc]
  --> ⊢ … = ∑ x, ∑ x_1, ∑ x_2, ↑((R (B x_2)).ofLp x) * ↑((R (B x_1)).ofLp x) * ((exchangeForm kF u) ((mulOp (feedbackField (Op.axis x_2) y)) v)) ((mulOp (feedbackField (Op.axis x_1) y)) w)
  rw [← sum_comm_cycle]
  --> ⊢ … = ∑ x, ∑ y_1, ∑ z, ↑((R (B y_1)).ofLp z) * ↑((R (B x)).ofLp z) * ((exchangeForm kF u) ((mulOp (feedbackField (Op.axis y_1) y)) v)) ((mulOp (feedbackField (Op.axis x) y)) w)
  simp [← sum_mul, unit, apply_ite, seaExchange_eq hu (hf _)]

/-- The force decays exponentially, away from the point where the feedback acts. -/
theorem norm_poleForce_le {r : ℝ} (hσ : 0 ≤ σ) (h : r ≤ ‖x‖) :
    ‖poleForce o k x‖ ≤ 2 * (up_jet_top 4 1 σ * exp (-(σ * (r - |up_orbit_radius o|)))) := by
  have le := norm_jet_le_top (H.tops.cells 4 (by decide)) hσ (.axis k)
    (onAxis (up_orbit_radius o) - x)
  --> le : ‖jet 4 (Op.axis k) (ofSpace (onAxis (up_orbit_radius o) - x))‖ ≤ up_jet_top 4 (Op.axis k).order σ * rexp (-(σ * ‖onAxis (up_orbit_radius o) - x‖))
  refine norm_mul_le_of_le Complex.norm_two.le
    (ofSpace_sub .. ▸ le.trans (mul_le_mul_of_nonneg_left ?_
      (nonneg_of_mul_nonneg_left ((norm_nonneg _).trans le) (exp_pos _))))
  --> ⊢ rexp (-(σ * ‖onAxis (up_orbit_radius o) - x‖)) ≤ rexp (-(σ * (r - |up_orbit_radius o|)))
  grw [h, ← norm_onAxis, norm_sub_norm_le, norm_sub_rev]

theorem weight_eq {s m : ℕ} (hb : b < up_spot_heights) (hs : s < up_lobes)
    (hm : m ≤ up_lobe_degree s) :
    up_orbit_weight o b i s m =
      up_orbit_fit o (1 - i / 2) s * wigner (min (1 - i / 2) (up_lobe_degree s)) (i % 2)
        (arccos (up_spot_height b)) m (up_lobe_degree s) :=
  congrArg _ (sum_circle_weight (abs_le.1 (H.orbits.heights b hb)) (i.mod_lt two_pos) (by omega)
    (abs_pos.1 (H.orbits.circles _ (H.degree_lt hs) m (by omega))))

/-- A tilted fit is a combination of upright lobes. -/
theorem poleFit_tilt (hb : b < up_spot_heights) :
    (fun x => poleFit o i (polarRotation (-arccos (up_spot_height b)) 0 x)) =
      lobeSum (up_orbit_weight o b i) (i % 2) := by
  refine funext fun x => (sum_congr rfl fun s hs => ?_).trans (sum_sigma ..).symm
  --> x : Space;  s : ℕ;  hs : s ∈ range up_lobes
  --> ⊢ ↑(up_orbit_fit o (1 - i / 2) s) * (starRingEnd ℂ) (unitOf (up_lobe_degree s)) * lobe s (min (1 - i / 2) (up_lobe_degree s)) (i % 2) … = ∑ s_1 ∈ range ((fun x => up_lobe_degree x + 1) s), ↑(up_orbit_weight o b i ⟨s, s_1⟩.fst ⟨s, s_1⟩.snd) * (starRingEnd ℂ) (unitOf (up_lobe_degree ⟨s, s_1⟩.fst)) * lobe ⟨s, s_1⟩.fst ⟨s, s_1⟩.snd (i % 2) x
  rw [H.lobe_tilt (mem_range.1 hs) (min_le_right ..) (i.mod_lt two_pos), mul_sum]
  --> ⊢ ∑ i_1 ∈ range (up_lobe_degree s + 1), … * (↑(wigner … (i % 2) (arccos (up_spot_height b)) i_1 (up_lobe_degree s)) * lobe s i_1 (i % 2) x) = …
  refine sum_congr rfl fun m hm => ?_
  --> m : ℕ;  hm : m ∈ range ((fun x => up_lobe_degree x + 1) s)
  --> ⊢ … * (↑(wigner … (i % 2) (arccos (up_spot_height b)) m (up_lobe_degree s)) * lobe s m (i % 2) x) = ↑(up_orbit_weight o b i ⟨s, m⟩.fst ⟨s, m⟩.snd) * (starRingEnd ℂ) (unitOf (up_lobe_degree ⟨s, m⟩.fst)) * lobe ⟨s, m⟩.fst ⟨s, m⟩.snd (i % 2) x
  push_cast [H.weight_eq hb (mem_range.1 hs) (mem_range_succ_iff.1 hm)]
  --> ⊢ … = ↑(up_orbit_fit o (1 - i / 2) s) * ↑(wigner (min (1 - i / 2) (up_lobe_degree s)) (i % 2) (arccos (up_spot_height b)) m (up_lobe_degree s)) * (starRingEnd ℂ) (unitOf (up_lobe_degree s)) * lobe s m (i % 2) x
  ring

variable (ha : a < up_lobe_dipoles)
include ha

/-- A bound on either dressed hole, on one sphere of the grid. -/
theorem norm_dressedHole_le (hσ : σ = 1 ∨ σ = -1) (hi : i < up_half_size 0)
    (hx : ‖x‖ = up_ball_radius 0 i) :
    ‖⟪fermiVec (seaOf (2 * a)) x, dressedHole (seaBasis (seaOf (2 * a))) (2 * a) σ⟫‖ ≤
      up_dressed_top a i := by
  refine le_trans (b := ∑ z ∈ range 2, ‖⟪fermiVec (seaOf (2 * a)) x, component a z⟫‖) ?_
    (sum_le_sum fun z hz => ?_)
  --> ⊢ … ≤ ∑ z ∈ range 2, ‖⟪fermiVec (↑(seaOf (2 * a))) x, component a z⟫‖
  · rw [dressedHole, inner_add_right, inner_smul_right]
    --> ⊢ ‖⟪fermiVec (↑(seaOf (2 * a))) x, seaVector (seaBasis (seaOf (2 * a))) (2 * a) (up_vectors (2 * a) + 0) 0⟫ + ↑σ * Complex.I * ⟪fermiVec (↑(seaOf (2 * a))) x, seaVector (seaBasis (seaOf (2 * a))) (2 * a) (up_vectors (2 * a) + 1) 0⟫‖ ≤ …
    exact (norm_add_le ..).trans (by obtain rfl | rfl := hσ <;> simp [sum_range_succ, component])
  --> z : ℕ;  hz : z ∈ range 2
  --> ⊢ ‖⟪fermiVec (↑(seaOf (2 * a))) x, component a z⟫‖ ≤ ∑ j ∈ range (up_sector (2 * a) 0), |up_vector (2 * a) (up_vectors (2 * a) + z) j * up_zernike (up_sea_of (2 * a)) 0 i (up_level j)| * √((2 * ↑(up_ell 0 j) + 1) / (4 * π))
  rw [component, (H.grid ha).vector_value two_pos, revolve, axial, vectorProfile, up_vector_size,
    H.order_eq ha (mem_range.1 hz), sum_mul]
  --> ⊢ ‖∑ i ∈ range (up_sector (2 * a) 0), ↑(up_vector (2 * a) (up_vectors (2 * a) + z) i) * basisProfile (seaOf (2 * a)) 0 i ‖x‖ (colatitude x) * ↑(azimuth 0 0 (longitude x))‖ ≤ …
  refine norm_sum_le_of_le _ fun j _ =>
    le_of_eq_of_le ?_ (mul_le_mul_of_nonneg_left
      (abs_le_sqrt (x := meridian 0 (up_ell 0 j) (colatitude x)) ?_) (abs_nonneg _))
  --> j : ℕ;  x✝ : j ∈ range (up_sector (2 * a) 0)
  --> ⊢ ‖↑(up_vector (2 * a) (up_vectors (2 * a) + z) j) * basisProfile (seaOf (2 * a)) 0 j ‖x‖ (colatitude x) * ↑(azimuth 0 0 (longitude x))‖ = … * |meridian 0 (up_ell 0 j) (colatitude x)|
  · simp [basisProfile, hx, (H.grid ha).zernike_eq hi, mul_assoc]
  --> j : ℕ;  x✝ : j ∈ range (up_sector (2 * a) 0)
  --> ⊢ meridian 0 (up_ell 0 j) (colatitude x) ^ 2 ≤ (2 * ↑(up_ell 0 j) + 1) / (4 * π)
  · rw [← sum_meridian_sq _ (colatitude x), sum_range_succ']
    --> ⊢ … ≤ ∑ k ∈ range (up_ell 0 j), ↑(up_copies (k + 1)) * meridian (k + 1) (up_ell 0 j) (colatitude x) ^ 2 + ↑(up_copies 0) * meridian 0 (up_ell 0 j) (colatitude x) ^ 2
    exact le_add_of_nonneg_of_le (by positivity) (by simp [up_copies])

/-- The force times a dressed hole is near the fit times the stored hole. -/
theorem near_fit (hσ : σ = 1 ∨ σ = -1) :
    letI v := mulOp (fun x => poleForce o k (R x))
      (dressed (seaOf (2 * a)) (seaKick (2 * a)) (onAxis (σ * up_offset (2 * a))))
    ‖v‖ ≤ up_field_top 1 * (1.2 * √(up_free_square a)) ∧
    ‖v - inBall (fun x => poleFit o k (R x)) (dressedHole (seaBasis (seaOf (2 * a))) (2 * a) σ)‖ ≤
      up_orbit_error a o (1 - k / 2) := by
  have h := H.problem ha
  --> h : IsProblem (seaBasis (seaOf (2 * a))) (2 * a)
  have hf : MemLp (fun x => poleForce o k (R x)) ⊤ :=
    ((H.tops.cells.isSchwartz_field ..).memLp ⊤).comp_measurePreserving R.measurePreserving
  have top {v r} (hv : ‖v‖ ≤ r) := norm_mulOp_apply_le (s := up_field_top 1) hf
    (fun x => (H.norm_poleForce_le le_rfl le_rfl).trans_eq (by simp [up_field_top]))
    (ContinuousLinearMap.le_of_opNorm_le_of_le _ h.defectLe.norm_seaInverse hv)
  --> top : ∀ {v : Orbital} {r : ℝ}, ‖v‖ ≤ r → ‖(mulOp fun x => poleForce o k (R x)) ((seaInverse (↑(seaOf (2 * a))) (seaKick (2 * a))) v)‖ ≤ up_field_top 1 * (1.2 * r)
  have solve := h.norm_solve hσ
  --> solve : ‖(toeplitz (↑(seaOf (2 * a))) (seaKick (2 * a))) (dressedHole (seaBasis (seaOf (2 * a))) (2 * a) σ) - freeHole (↑(seaOf (2 * a))) (onAxis (σ * up_offset (2 * a)))‖ ≤ up_probe_error a
  have hF := (H.onSpheres_misfit o k).comp R
  --> hF : OnSpheres (fun x => (poleForce o k - poleFit o ↑k) (R x)) (up_orbit_growth o (1 - ↑k / 2)) (up_orbit_misfit o (1 - ↑k / 2))
  have inside := h.norm_dressed_sq hσ ▸ hF.norm_le H.radial (h.hole_dressed σ) fun i hi ω hω =>
    pow_le_pow_left₀ (norm_nonneg _)
      (H.norm_dressedHole_le ha hσ hi
        (by simpa [norm_smul, hω] using (H.radial.ball_radius_pos hi).le)) 2
  --> inside : ‖(inBall fun x => (poleForce o k - poleFit o ↑k) (R x)) (dressedHole (seaBasis (seaOf (2 * a))) (2 * a) σ)‖ ≤ √(∑ i ∈ range (up_half_size 0), up_ball_layer 0 i * (up_dressed_top a i ^ 2 * up_orbit_misfit o (1 - ↑k / 2) i) + up_orbit_growth o (1 - ↑k / 2) ^ 2 * up_probe_square a * up_hole_alias)
  have hg := hf.indicator (measurableSet_ball (x := 0) (ε := up_extent 0)).compl.nullMeasurableSet
  -- The three errors come from the stored hole, from the force outside the ball, and from the fit
  -- inside it.
  --> hg : MemLp ((ball 0 (up_extent 0))ᶜ.indicator fun x => poleForce o k (R x)) ⊤ volume
  refine ⟨top (le_sqrt_of_sq_le (norm_freeHole_own ..).le), (congrArg norm ?_).trans_le
    (norm_add_le_of_le (norm_add_le_of_le (top ((norm_sub_rev ..).trans_le solve))
      (norm_mulOp_apply_le hg (fun x => ?_) (le_sqrt_of_sq_le (h.norm_dressed_sq hσ).le))) inside)⟩
  · rw [map_sub, map_sub, seaInverse_toeplitz h.isWeakKick, sub_add, sub_add, ← sub_apply,
      ← sub_apply, ← mulOp_sub hf hg, inBall, inBall,
      ← mulOp_sub (by exact hf.sub hg) (memLp_top_ball hF.continuous)]
    refine congrArg (fun f => _ - mulOp f _) (funext fun x => ?_)
    --> x : Space
    --> ⊢ (ball 0 (up_extent 0)).indicator (fun x => poleFit o (↑k) (R x)) x = poleForce o k (R x) - (ball 0 (up_extent 0))ᶜ.indicator (fun x => poleForce o k (R x)) x - (ball 0 (up_extent 0)).indicator (fun x => (poleForce o k - poleFit o ↑k) (R x)) x
    by_cases hx : x ∈ ball 0 (up_extent 0) <;> simp [hx]
  --> x : Space
  --> ⊢ ‖(ball 0 (up_extent 0))ᶜ.indicator (fun x => poleForce o k (R x)) x‖ ≤ 2 * (up_orbit_top * rexp (-(up_orbit_rate * (up_extent 0 - |up_orbit_radius o|))))
  · have far {x} :=
      H.norm_poleForce_le (o := o) (k := k) (x := x) (r := up_extent 0) H.orbits.rate_nonneg
    --> far : ∀ {x : Space}, up_extent 0 ≤ ‖x‖ → ‖poleForce o k x‖ ≤ 2 * (up_jet_top 4 1 up_orbit_rate * rexp (-(up_orbit_rate * (up_extent 0 - |up_orbit_radius o|))))
    rw [norm_indicator_eq_indicator_norm]
    --> ⊢ (ball 0 (up_extent 0))ᶜ.indicator (fun a => ‖poleForce o k (R a)‖) x ≤ …
    exact Set.indicator_apply_le' (fun hx => far (by simpa using hx)) fun _ =>
      (norm_nonneg _).trans (far ((le_abs_self _).trans (norm_onAxis _).ge))

/-- **The exchange term** at a spot. -/
theorem encloses (j : ℕ) (hb : b < up_spot_heights) :
    letI u := kickOf (fun s => (series s).eval) a 0
    Encloses (up_exchange_ball a j b)
      (∑ k, seaExchange (seaOf (2 * a)) u (feedbackField (.axis k) (spot (up_dipole_length a) j b))
        (dressed (seaOf (2 * a)) u (upright (up_dipole_length a)).1)
        (dressed (seaOf (2 * a)) u (upright (up_dipole_length a)).2)) := by
  have h := H.problem ha
  -- Tilt the axes, so that the spot lies at the pole.
  --> h : IsProblem (seaBasis (seaOf (2 * a))) (2 * a)
  have pole : polarRotation (-arccos (up_spot_height b)) 0 (spot (up_dipole_length a) j b) =
      onAxis (up_orbit_radius (up_orbit a j)) := by
    have e : up_orbit_radius (up_orbit a j) = up_spot_radius (up_dipole_length a) j := by
      have lt : a / up_spins < up_lobe_shells := (Nat.div_lt_iff_lt_mul up_spins_pos).2 ha
      cases j <;> simp [up_orbit_radius, up_orbit, up_spot_radius, up_dipole_length,
        Nat.mod_eq_of_lt lt, add_assoc, Nat.sub_eq_zero_of_le lt]
    have hc := abs_le.1 (H.orbits.heights b hb)
    --> hc : -1 ≤ up_spot_height b ∧ up_spot_height b ≤ 1
    rw [e, spot, map_smul, direction, ← sin_arccos]
    --> ⊢ up_spot_radius (up_dipole_length a) j • … !₂[sin (arccos (up_spot_height b)) * cos 0, sin (arccos (up_spot_height b)) * sin 0, up_spot_height b] = onAxis (up_spot_radius (up_dipole_length a) j)
    nth_rw 4 [← cos_arccos hc.1 hc.2]
    --> ⊢ … • … !₂[…, …, cos (arccos (up_spot_height b))] = …
    ext i
    --> i : Fin 3  ⊢ (… • …).ofLp i = (onAxis …).ofLp i
    fin_cases i <;> simp [polarRotation_apply, polarRotationFun, onAxis, mul_comm, ← sq]
  unfold up_exchange_ball
  --> ⊢ Encloses (fun part => ∑ k ∈ range 3, if part < 2 then up_exchange_part a (up_orbit a j) b k part else up_exchange_error a j (1 - k / 2)) …
  rw [kickOf_eq a two_pos, add_zero, H.sum_seaExchange _ h.isWeakKick.memLp, pole,
    show upright (up_dipole_length a) =
        (onAxis (1 * up_offset (2 * a)), onAxis (-1 * up_offset (2 * a))) by
      simpa using Sea.upright_eq (2 * a)]
  simp only [sum_range]
  -- Each component errs by its misfit, and by the errors of the matrix between the lobes.
  refine .sum fun k _ => norm_sub_le_via
    (norm_exchangeForm_sub_le ⟨h.isWeakKick, h.defectLe.norm_amplitude⟩ (H.near_fit _ ha (.inl rfl))
      (H.near_fit _ ha (.inr rfl)))
    ((congrArg norm (congrArg₂ _ ?_ ?_)).trans_le (norm_sum_sub_sum fun z hz =>
      H.norm_form_sub_le (w := up_orbit_weight (up_orbit a j) b k) ha hz (Nat.mod_lt k two_pos)
        (fun s hs e => by simp [H.weight_eq hb hs, e, wigner_eq_zero]) fun s hs m hm => ?_))
  --> k : Fin 3;  x✝ : k ∈ univ  ⊢ (long)
  · rw [H.poleFit_tilt hb, sum_range_succ, sum_range_one, ← exchangeForm_add_sub h.isWeakKick]
    simp only [dressedHole, component, ContinuousLinearMap.map_add, ContinuousLinearMap.map_smul]
    simp only [Complex.ofReal_neg, Complex.ofReal_one, neg_mul, one_mul, neg_smul, sub_eq_add_neg]
  --> k : Fin 3;  x✝ : k ∈ univ  ⊢ (long)
  · apply Complex.ext <;> simp only [Complex.re_sum, Complex.im_sum, Complex.re_mul_ofReal,
        Complex.im_mul_ofReal, Nat.reduceLT, ite_true, up_exchange_part] <;>
      refine sum_congr rfl fun z _ => sum_congr rfl fun r _ => sum_congr rfl fun s _ => ?_ <;>
      obtain x | x := (up_lobe_degree r).mod_two_eq_zero_or_one <;>
      obtain y | y := (up_lobe_degree s).mod_two_eq_zero_or_one <;>
      simp [Nat.add_mod, unitOf, up_unit_sign, x, y]
  --> k : Fin 3;  x✝ : k ∈ univ;  z : ℕ;  hz : z < 2;  s : ℕ;  hs : s < up_lobes;  m : ℕ
  --> hm : m ≤ up_lobe_degree s
  --> ⊢ |up_orbit_weight (up_orbit a j) b (↑k) s m| ≤ |up_orbit_fit (up_orbit a j) (1 - ↑k / 2) s|
  · rw [H.weight_eq hb hs hm, abs_mul]
    --> ⊢ … * |wigner (min (1 - ↑k / 2) (up_lobe_degree s)) (↑k % 2) (arccos (up_spot_height b)) m (up_lobe_degree s)| ≤ |up_orbit_fit (up_orbit a j) (1 - ↑k / 2) s|
    exact mul_le_of_le_one_right (abs_nonneg _) (abs_wigner_le (by omega) (Nat.mod_lt k two_pos))

end ExchangeChecks

end Jellium.TwoSided.Exchange

end Jellium.Upper.TwoSided.Exchange.Term

section Jellium.Upper.TwoSided.Kinetic.Pulls

/-!
# The feedback of the densities around a dipole

A convolution is an overlap with a reflected function. A derivative of a series has an exact
transform, so it makes a table like those of the densities.

We call such a convolution a *pull*. This file reads `Potentials.py`, and its result is
`encloses_pull`.
-/

open MeasureTheory Finset Real Numerics Jellium.Kick Jellium.Math Jellium.Dipoles Jellium.Growth
open Jellium.TwoSided.Sea
open Complex (I)
open scoped Shortcuts RealInnerProductSpace ComplexConjugate

namespace Jellium.TwoSided.Kinetic

/-- The assertions of `Potentials.py`. -/
structure PullChecks : Prop where
  heights : ∀ b < up_spot_heights, |up_spot_height b| ≤ 1
  listed : ∀ a < up_dipoles, ∀ m < 3, ∀ o < 3, up_pulled a m o / 2 < up_profiles
  radii : ∀ t < up_shells, ∀ j < up_spot_reach t, 0 < up_spot_radius (up_length t) j ∧
    up_spot_radius (up_length t) j ≤ min (up_range 1) (up_pull_reach t)

variable {f φ : Space → ℂ} {η N M K : ℝ} {a j b c m : ℕ} (o : Op)

/-- The transform that the tables use is the usual one, normalised so as to keep norms. -/
theorem hasTransform_hat (hf : IsSchwartz f) (K : ℝ) :
    HasTransform K f (fun k => hat f k / √((2 * π) ^ 3)) 0 := by
  refine ⟨hf.memLp 2, hf.hat.continuous.div_const _, fun {ψ b} hψ _ => ?_⟩
  --> ψ : Space → ℂ;  b : ℝ;  hψ : Continuous ψ;  x✝ : NormLe (volume.restrict (Metric.ball 0 K)) ψ b
  --> ⊢ ‖(∫ (x : Space), f x * synth K ψ x) - ∫ (k : Space) in Metric.ball 0 K, hat f (-k) / ↑√((2 * π) ^ 3) * ψ k‖ ≤ 0 * b
  simp only [zero_mul, norm_le_zero_iff, sub_eq_zero, synth_eq_hat, mul_left_comm (f _)]
  --> ⊢ ∫ (x : Space), ↑(√((2 * π) ^ 3))⁻¹ * (f x * hat ((Metric.ball 0 K).indicator fun x => ψ (-x)) x) = …
  rw [integral_const_mul, ← integral_hat_mul hf.integrable (memLp_indicator_ball K (by fun_prop)).1,
    integral_ball_comp (.neg ℝ), ← integral_const_mul, ← integral_indicator measurableSet_ball]
  --> ⊢ ∫ (a : Space), ↑(√((2 * π) ^ 3))⁻¹ * (hat f a * (Metric.ball 0 K).indicator (fun x => ψ (-x)) a) = ∫ (x : Space), (Metric.ball 0 K).indicator (fun k => hat f (-(LinearIsometryEquiv.neg ℝ) k) / ↑√((2 * π) ^ 3) * ψ ((LinearIsometryEquiv.neg ℝ) k)) x
  refine integral_congr_ae (.of_forall fun k => ?_)
  --> k : Space  ⊢ (fun a => …) k = (Metric.ball 0 K).indicator … k
  by_cases hk : k ∈ Metric.ball 0 K
  --> hk : k ∈ Metric.ball 0 K
  · simp only [Set.indicator_of_mem hk, LinearIsometryEquiv.coe_neg, neg_neg, Complex.ofReal_inv]
    --> ⊢ (↑√((2 * π) ^ 3))⁻¹ * (hat f k * ψ (-k)) = hat f k / ↑√((2 * π) ^ 3) * ψ (-k)
    ring
  --> hk : k ∉ Metric.ball 0 K
  · simp only [Set.indicator_of_notMem hk, mul_zero]

/-- The three-lines theorem, for a prescribed rate. -/
theorem hasExpType_at_rate {H : ℝ} {g : ℂ → ℂ} (hg : Differentiable ℂ g) (hη : 0 < η) (hN : 0 < N)
    (hM : ∀ x : ℝ, ‖g x‖ ≤ M) (hH : ∀ z : ℂ, |z.im| ≤ η → ‖g z‖ ≤ H) :
    HasExpType η N (2 * (1 + M + H / (exp (N * η) - 1))) (g ·) := by
  have h₀ := (norm_nonneg _).trans (hM 0)
  --> h₀ : 0 ≤ M
  have h₁ := sub_pos.2 (one_lt_exp_iff.2 (mul_pos hN hη))
  --> h₁ : 0 < rexp (N * η) - 1
  have h₂ := div_nonneg ((norm_nonneg _).trans (hH 0 (by simpa using hη.le))) h₁.le
  --> h₂ : 0 ≤ H / (rexp (N * η) - 1)
  generalize e : 1 + M + H / (exp (N * η) - 1) = c
  --> c : ℝ;  e : 1 + M + H / (rexp (N * η) - 1) = c  ⊢ HasExpType η N (2 * c) fun x => g ↑x
  have hc : 0 < c := by linarith
  have scale {z : ℂ} {x : ℝ} (h : ‖z‖ ≤ c * x) : ‖z / c‖ ≤ x := by
    rwa [norm_div, Complex.norm_of_nonneg hc.le, div_le_iff₀' hc]
  refine (((hasExpType_of_bounds (M := 1) (hg.div_const (c : ℂ)) hη
    (fun x => scale (by linarith [hM x]))
    fun z hz => scale ((hH z hz).trans ((div_le_iff₀ h₁).1 (by linarith)))).real_mul c).congr
    fun x => mul_div_cancel₀ _ (mod_cast hc.ne')).mono ?_ ?_
  --> ⊢ log (1 + (rexp (N * η) - 1)) / η ≤ N
  · rw [add_sub_cancel, log_exp, mul_div_cancel_right₀ _ hη.ne']
  --> ⊢ |c| * (1 + 1) ≤ 2 * c
  · rw [abs_of_pos hc]; /-> ⊢ c * (1 + 1) ≤ 2 * c -/ linarith

/-- The unitary transform of a derivative of the series that goes with it in sea `c`, less its
factors `i`. -/
noncomputable def Op.transform (c : ℕ) (k : Space) : ℝ :=
  o.realSymbol k * (series (up_pull_series c o.order)).dual.eval k / √((2 * π) ^ 3)

theorem Op.transform_smul (r : ℝ) {ω : Space} (hω : ‖ω‖ = 1) :
    o.transform c (r • ω) = o.realSymbol ω *
      (r ^ o.order * up_series_hat (up_pull_series c o.order) (r ^ 2) / √((2 * π) ^ 3)) := by
  rw [transform, ← (up_series_eq ..).2, realSymbol_smul, norm_smul, hω, mul_one, norm_eq_abs,
    sq_abs]
  --> ⊢ r ^ o.order * o.realSymbol ω * … / √((2 * π) ^ 3) = o.realSymbol ω * (r ^ o.order * up_series_hat (up_pull_series c o.order) (r ^ 2) / √((2 * π) ^ 3))
  ring

/-- The transform of a derivative of a series has an exact table, so only its growth takes work. -/
theorem Op.isTable (hq : IsHalfRule 3) (hN : 0 < up_spectrum_degree 1) :
    IsTable 3 (up_spectrum_degree 1) (o.transform c)
      (fun i ω => o.realSymbol ω * up_pull_filter c o.order i) (up_pull_growth c o.order) 0
      (up_pull_norm c o.order) := by
  have hK := hq.extent_pos
  --> hK : 0 < up_extent 3
  refine ⟨hq, hN.le, ⟨by unfold transform; fun_prop, by fun_prop⟩, fun ω hω => ?_,
    (sqrt_eq_zero'.2
      (sum_nonpos fun i _ => (integral_eq_zero_of_ae (ae_sphere.mono fun ω hω => ?_)).le)).le,
    congrArg _ (sum_congr rfl fun i _ => ?_)⟩
  --> ω : Space;  hω : ‖ω‖ = 1
  --> ⊢ HasExpType (up_half_eta 3) (up_spectrum_degree 1) (up_pull_growth c o.order) fun θ => ↑(up_extent 3 * cos θ) * ↑(o.transform c ((up_extent 3 * cos θ) • ω))
  · let F := series (up_pull_series c o.order)
    let g (z : ℂ) := o.realSymbol ω * (z ^ (o.order + 1) * F.dual.ofSq (z ^ 2) / √((2 * π) ^ 3))
    -- At complex momenta, bound the power and the Laguerre series separately.
    have bound {η l} (hl : l ∈ Set.Ioo 0 1) (z : ℂ) (hz : |z.im| ≤ η) :
        ‖g (up_extent 3 * z.cos)‖ ≤ up_pull_bound c o.order η l := by
      have size := norm_mul_le_of_le (Complex.norm_of_nonneg hK.le).le
        ((norm_cos_le_exp z).trans (exp_le_exp.2 hz))
      --> size : ‖↑(up_extent 3) * Complex.cos z‖ ≤ up_extent 3 * rexp η
      have im : |(up_extent 3 * z.cos).im| ≤ up_extent 3 * sinh η := by
        rw [Complex.im_ofReal_mul, (cos_re_im z).2, abs_mul, abs_neg, abs_mul, abs_of_pos hK,
          abs_sinh]
        --> ⊢ up_extent 3 * (|sin z.re| * sinh |z.im|) ≤ up_extent 3 * sinh η
        exact mul_le_mul_of_nonneg_left
          ((mul_le_of_le_one_left (by positivity) (abs_sin_le_one _)).trans (sinh_le_sinh.2 hz))
          hK.le
      generalize up_extent 3 * z.cos = k at size im
      --> k : ℂ;  size : ‖k‖ ≤ up_extent 3 * rexp η;  im : |k.im| ≤ up_extent 3 * sinh η
      --> ⊢ ‖g k‖ ≤ up_pull_bound c o.order η l
      have key := F.dual.norm_ofSq_le (isSquareOf_sq k) hl
      --> key : ‖F.dual.ofSq (k ^ 2)‖ ≤ F.dual.height l * rexp ((k.im ^ 2 / l - l * k.re ^ 2) / (2 * F.dual.width ^ 2))
      refine (norm_mul_le_of_le
        ((Complex.norm_real _).trans_le (o.abs_realSymbol_le hω)) ?_).trans_eq (one_mul _)
      --> ⊢ ‖k ^ (o.order + 1) * F.dual.ofSq (k ^ 2) / ↑√((2 * π) ^ 3)‖ ≤ up_pull_bound c o.order η l
      rw [norm_div, Complex.norm_of_nonneg (sqrt_nonneg _)]
      --> ⊢ ‖k ^ (o.order + 1) * F.dual.ofSq (k ^ 2)‖ / √((2 * π) ^ 3) ≤ up_pull_bound c o.order η l
      rw [F.height_dual] at key
      --> key : ‖F.dual.ofSq (k ^ 2)‖ ≤ √(2 * π * F.width ^ 2) ^ 3 * F.height l * …
      refine div_le_div_of_nonneg_right (norm_mul_le_of_le (by rw [norm_pow]; /-> ⊢ ‖k‖ ^ (o.order + 1) ≤ (up_extent 3 * rexp η) ^ (o.order + 1) -/ gcongr)
        (key.trans (mul_le_mul_of_nonneg_left (exp_le_exp.2 ?_)
          (nonneg_of_mul_nonneg_left ((norm_nonneg _).trans key) (exp_pos _))))) (sqrt_nonneg _)
      --> ⊢ (k.im ^ 2 / l - l * k.re ^ 2) / (2 * F.dual.width ^ 2) ≤ (up_extent 3 * ((rexp η - rexp (-η)) / 2) * up_series_width (up_pull_series c o.order)) ^ 2 / (2 * l)
      have := hl.1
      --> this : 0 < l
      simp only [← sinh_eq, F, Radial.dual, series, inv_pow, ← div_div, div_inv_eq_mul]
      --> ⊢ (k.im ^ 2 / l - l * k.re ^ 2) / 2 * … ^ 2 ≤ (up_extent 3 * sinh η * up_series_width (up_pull_series c o.order)) ^ 2 / 2 / l
      linear_combination up_series_width (up_pull_series c o.order) ^ 2 / 2 *
        (sq_le_sq' (neg_le_of_abs_le im) (le_of_abs_le im) / l + l * sq_nonneg k.re)
    -- The bounds on the real axis and in the strip give the rate of growth.
    refine (hasExpType_at_rate (g := fun z => g (up_extent 3 * z.cos)) (by fun_prop) hq.eta_pos hN
      (fun x => bound (η := 0) (l := 1 / 8) (by norm_num) x (by simp))
      (bound (l := 3 / 4) (by norm_num))).congr fun θ => ?_
    --> θ : ℝ
    --> ⊢ g (↑(up_extent 3) * Complex.cos ↑θ) = ↑(up_extent 3 * cos θ) * ↑(o.transform c ((up_extent 3 * cos θ) • ω))
    push_cast [o.transform_smul _ hω, (up_series_eq_ofSq _ _).2, g, F]
    --> ⊢ ↑(o.realSymbol ω) * ((↑(up_extent 3) * Complex.cos ↑θ) ^ (o.order + 1) * (series (up_pull_series c o.order)).dual.ofSq ((↑(up_extent 3) * Complex.cos ↑θ) ^ 2) / ↑√((2 * π) ^ 3)) = ↑(up_extent 3) * Complex.cos ↑θ * (↑(o.realSymbol ω) * ((↑(up_extent 3) * Complex.cos ↑θ) ^ o.order * (series (up_pull_series c o.order)).dual.ofSq ((↑(up_extent 3) * Complex.cos ↑θ) ^ 2) / ↑√((2 * π) ^ 3)))
    ring
  --> i : ℕ;  x✝ : i ∈ range (up_half_size 3);  ω : Space;  hω : ‖ω‖ = 1
  --> ⊢ (fun j ω => √(up_layer 3 j) * o.transform c (up_half_radius 3 j • ω) - o.realSymbol ω * up_pull_filter c o.order j) i ω ^ 2 = 0 ω
  · simp only [o.transform_smul _ hω, up_pull_filter, Pi.zero_apply]
    --> ⊢ (√(up_layer 3 i) * (o.realSymbol ω * (up_half_radius 3 i ^ o.order * up_series_hat (up_pull_series c o.order) (up_half_radius 3 i ^ 2) / √((2 * π) ^ 3))) - o.realSymbol ω * (√(up_layer 3 i) * (up_half_radius 3 i ^ o.order * up_series_hat (up_pull_series c o.order) (up_half_radius 3 i ^ 2) / √((2 * π) ^ 3)))) ^ 2 = 0
    ring
  --> i : ℕ;  x✝ : i ∈ range (up_half_size 3)
  --> ⊢ ∫ (ω : Space), … i ω ^ 2 ∂sphereMeasure = (4 * π / if o.order = 1 then 3 else 1) * up_pull_filter c o.order i ^ 2
  · have h := o.mean_symbol 1
    --> h : ∫ (n : Dir), ‖o.symbol (1 • ↑n)‖ ^ 2 ∂𝕊 = 1 ^ (2 * o.order) / if o.order = 1 then 3 else 1
    simp only [one_smul, symbol_eq, norm_mul, norm_pow, Complex.norm_I, one_pow, one_mul,
      Complex.norm_real, norm_eq_abs, sq_abs, integral_dir (o.realSymbol · ^ 2)] at h
    --> h : (4 * π)⁻¹ • ∫ (x : Space), o.realSymbol x ^ 2 ∂sphereMeasure = 1 / if o.order = 1 then 3 else 1
    rw [inv_smul_eq_iff₀ (by positivity)] at h
    --> h : ∫ (x : Space), o.realSymbol x ^ 2 ∂sphereMeasure = (4 * π) • (1 / if o.order = 1 then 3 else 1)
    simp only [mul_pow, integral_mul_const, h, smul_eq_mul, mul_one_div]

/-- The `L²` tail of the feedback beyond the radius `R`, if it acts within the radius `M`. -/
theorem fades_jet {s : ℕ} {y : Space} (hw : 0 < up_series_width s) (hy : ‖y‖ ≤ M) (R : ℝ) :
    NormLe volume ((Metric.ball 0 R)ᶜ.indicator fun t => jet s o (ofSpace y - ofSpace t))
      (up_pull_fade s (R - M)) := by
  have hl : (0.75 : ℝ) ∈ Set.Ioo 0 1 := by norm_num
  have pos (n) : 0 ≤ up_pull_height n s := (derived n s).zero_le_height hl
  obtain ⟨h₀, h₁, h₂⟩ := And.intro (pos 0) (And.intro (pos 1) (pos 2))
  --> h₀ : 0 ≤ up_pull_height 0 s;  h₁ : 0 ≤ up_pull_height 1 s;  h₂ : 0 ≤ up_pull_height 2 s
  simp only [up_pull_fade, two_mul, ← ofSpace_sub]
  --> ⊢ NormLe volume ((Metric.ball 0 R)ᶜ.indicator fun t => jet s o (ofSpace (y - t))) ((up_pull_height 0 s + (20 * up_series_width s + 6) * up_pull_height 1 s + 400 * up_series_width s ^ 2 * up_pull_height 2 s) * rexp (-(0.36 / up_series_width s ^ 2) * max (R - M) 0 ^ 2) * √(√(π / (75e-4 / up_series_width s ^ 2 + 75e-4 / up_series_width s ^ 2)) ^ 3))
  set w := up_series_width s
  --> ⊢ NormLe volume … ((up_pull_height 0 s + (20 * w + 6) * up_pull_height 1 s + 400 * w ^ 2 * up_pull_height 2 s) * rexp (-(0.36 / w ^ 2) * max (R - M) 0 ^ 2) * √(√(π / (75e-4 / w ^ 2 + 75e-4 / w ^ 2)) ^ 3))
  refine ((normLe_gaussian (a := 0.0075 / w ^ 2) (by positivity)).comp
    (Measure.measurePreserving_sub_left _ y)).of_le
    (.indicator ((differentiable_jet o).continuous.comp' (by fun_prop)).aestronglyMeasurable
      measurableSet_ball.compl) (by positivity) fun t => ?_
  --> t : Space
  --> ⊢ ‖(Metric.ball 0 R)ᶜ.indicator (fun t => jet s o (ofSpace (y - t))) t‖ ≤ … * ‖↑(gaussian (75e-4 / w ^ 2) (y - t))‖
  by_cases ht : t ∈ (Metric.ball 0 R)ᶜ
  swap
  --> ht : t ∉ (Metric.ball 0 R)ᶜ
  · rw [Set.indicator_of_notMem ht, norm_zero]; /-> ⊢ 0 ≤ (up_pull_height 0 s + (20 * w + 6) * up_pull_height 1 s + 400 * w ^ 2 * up_pull_height 2 s) * rexp (-(0.36 / w ^ 2) * max (R - M) 0 ^ 2) * ‖↑(gaussian (75e-4 / w ^ 2) (y - t))‖ -/ positivity
  --> ht : t ∈ (Metric.ball 0 R)ᶜ
  have gap : max (R - M) 0 ≤ ‖y - t‖ := max_le
    ((sub_le_sub (by simpa using ht) hy).trans ((norm_sub_norm_le t y).trans_eq (norm_sub_rev ..)))
    (norm_nonneg _)
  rw [Set.indicator_of_mem ht, norm_gaussian, mul_assoc, gaussian, ← exp_add]
  --> ⊢ ‖jet s o (ofSpace (y - t))‖ ≤ … * rexp (-(0.36 / w ^ 2) * max (R - M) 0 ^ 2 + -(75e-4 / w ^ 2) * ‖y - t‖ ^ 2)
  generalize y - t = x at gap
  -- A small part of the Gaussian absorbs the powers of `‖x‖`.
  --> x : Space;  gap : max (R - M) 0 ≤ ‖x‖
  --> ⊢ ‖jet s o (ofSpace x)‖ ≤ … * rexp (-(0.36 / w ^ 2) * max (R - M) 0 ^ 2 + -(75e-4 / w ^ 2) * ‖x‖ ^ 2)
  set u := 0.00375 * (‖x‖ / w) ^ 2 with hu
  obtain ⟨g, hg⟩ : ∃ g, exp u = g + 1 := ⟨_, (sub_add_cancel ..).symm⟩
  have g₁ : u ≤ g := by linarith [add_one_le_exp u]
  have g₀ : 0 ≤ g := le_trans (by positivity) g₁
  rw [← add_sub_cancel (u + u) (-_ * _ + _), exp_add, exp_add, hg]
  --> ⊢ ‖jet s o (ofSpace x)‖ ≤ … * ((g + 1) * (g + 1) * rexp (-(0.36 / w ^ 2) * max (R - M) 0 ^ 2 + -(75e-4 / w ^ 2) * ‖x‖ ^ 2 - (u + u)))
  generalize hE : _ - (u + u) = E
  --> E : ℝ;  hE : -(0.36 / w ^ 2) * max (R - M) 0 ^ 2 + -(75e-4 / w ^ 2) * ‖x‖ ^ 2 - (u + u) = E
  --> ⊢ ‖jet s o (ofSpace x)‖ ≤ … * ((g + 1) * (g + 1) * rexp E)
  refine (norm_jet_le o (r := 10 * (g + 1) * w) (N := (up_pull_height · s * exp E)) ?_ fun n =>
    ((derived n s).norm_extend_le hl _).trans
      (mul_le_mul_of_nonneg_left (exp_le_exp.2 ?_) (pos n))).trans ?_
  --> ⊢ ‖(ofSpace x).re‖ + ‖(ofSpace x).im‖ ≤ 10 * (g + 1) * w
  · rw [ComplexPoint.re_ofSpace, ComplexPoint.im_ofSpace, norm_zero, add_zero, ← div_le_iff₀ hw]
    --> ⊢ ‖x‖ / w ≤ 10 * (g + 1)
    linarith [sq_nonneg (‖x‖ / w - 40 / 3)]
  --> n : ℕ
  --> ⊢ (‖(ofSpace x).im‖ ^ 2 / 0.75 - 0.75 * ‖(ofSpace x).re‖ ^ 2) / (2 * (derived n s).width ^ 2) ≤ E
  · rw [← hE, hu, show (derived n s).width = w from rfl, ComplexPoint.re_ofSpace,
      ComplexPoint.im_ofSpace, norm_zero]
    --> ⊢ (0 ^ 2 / 0.75 - 0.75 * ‖x‖ ^ 2) / (2 * w ^ 2) ≤ -(0.36 / w ^ 2) * max (R - M) 0 ^ 2 + -(75e-4 / w ^ 2) * ‖x‖ ^ 2 - (375e-5 * (‖x‖ / w) ^ 2 + 375e-5 * (‖x‖ / w) ^ 2)
    linear_combination 0.36 / w ^ 2 * pow_le_pow_left₀ (le_max_right ..) gap 2
  --> ⊢ (match o with | Op.one => up_pull_height 0 s * rexp E | Op.axis k => 2 * (10 * (g + 1) * w) * (up_pull_height 1 s * rexp E) | Op.laplace => 6 * (up_pull_height 1 s * rexp E) + 4 * (10 * (g + 1) * w) ^ 2 * (up_pull_height 2 s * rexp E)) ≤ …
  · cases o <;> refine sub_nonneg.1 ?_ <;> dsimp only <;> ring_nf <;> positivity

/-- The convolution of a derivative of a series with `f`, at `y`. -/
noncomputable def pull (c : ℕ) (f : Space → ℂ) (y : Space) : ℂ :=
  ∫ t, jet (up_pull_series c o.order) o (ofSpace y - ofSpace t) * f t

theorem up_pull_angle_eq (b l e : ℕ) :
    up_pull_angle b o.code l e = o.harmonic l e (direction (up_spot_height b) 0) := by
  have slope (l c) : up_legendre_slope l c = legendreSlope l c :=
    congrArg _ (up_gegenbauer_eq (l - 1) 0 1 c)
  cases o
  case axis k =>
    --> k : Fin 3
    --> ⊢ up_pull_angle b (Op.axis k).code l e = (Op.axis k).harmonic l e (direction (up_spot_height b) 0)
    fin_cases k <;> simp [up_pull_angle, Op.code, Op.harmonic, direction, slope, up_legendre_eq]
  --> ⊢ up_pull_angle b Op.one.code l e = Op.one.harmonic l e (direction (up_spot_height b) 0)
  all_goals exact up_legendre_eq ..

/-- The reflection that swaps `y` and the origin. -/
noncomputable def swapWith (y : Space) : RigidMotion := (AffineIsometryEquiv.constVSub ℝ y).symm

theorem swapWith_zero (y : Space) : swapWith y 0 - (1 : RigidMotion) 0 = y := by simp [swapWith]

/-- The checker's sum for a pull is an overlap, with its plane wave expanded in partial waves. -/
theorem PullChecks.waveOverlap_eq (H : PullChecks) (hq : IsHalfRule 3) (ha : a < up_dipoles)
    (hj : j < up_spot_reach (a / up_spins)) (hb : b < up_spot_heights) :
    letI p := up_pulled a m o.order / 2; letI c := up_pull_sea a m
    I ^ o.order *
        waveOverlap (up_half_size 3) (up_half_radius 3) (swapWith (spot (up_dipole_length a) j b)) 1
          (fun i ω => o.realSymbol ω * up_pull_filter c o.order i)
          (wave 0 0 (up_profile_size p) (up_profile p)) =
      ⟨up_pull a j b m o.code 0, up_pull a j b m o.code 1⟩ := by
  rw [lt_up_dipoles] at ha
  --> ha : a / up_spins < up_shells
  have hr (i) (hi : i ∈ range (up_half_size 3)) :=
    mul_pos (b := up_spot_radius (up_dipole_length a) j) (hq.radius_pos (mem_range.1 hi))
      (H.radii _ ha j hj).1
  --> hr : ∀ i ∈ range (up_half_size 3), 0 < up_half_radius 3 i * up_spot_radius (up_dipole_length a) j
  have linear (y ω) : -(swapWith y).linearIsometryEquiv.symm ω = ω := neg_neg ω
  have parts (n : ℕ) (x : ℝ) :
      ((if n % 2 = 0 then x else 0 : ℝ) : ℂ) + (if n % 2 = 1 then x else 0 : ℝ) * I =
        I ^ (n % 2) * x := by
    obtain h | h := n.mod_two_eq_zero_or_one <;> simp [h, mul_comm]
  simp only [waveOverlap, swapWith_zero, linear, (invert_spec.2 _).2, ← real_inner_smul_left, spot,
    smul_smul, mul_right_comm _ (up_pull_filter ..), Complex.ofReal_mul _ (up_pull_filter ..),
    ← mul_assoc, integral_mul_const]
  -- On each sphere of momenta, the plane wave turns a harmonic into a Bessel function.
  --> ⊢ I ^ o.order * ∑ x ∈ range (up_half_size 3), (∫ (a_1 : Space), cis ⟪(up_half_radius 3 x * up_spot_radius (up_dipole_length a) j) • direction (up_spot_height b) 0, a_1⟫ * ↑(o.realSymbol a_1 * wave 0 0 … … x a_1) ∂sphereMeasure) * ↑(up_pull_filter (up_pull_sea a m) o.order x) = …
  rw [sum_congr rfl fun i hi => by
    --> i : ℕ;  hi : i ∈ range (up_half_size 3)
    --> ⊢ (∫ (a_1 : Space), cis ⟪(up_half_radius 3 i * …) • direction (up_spot_height b) 0, a_1⟫ * ↑(o.realSymbol a_1 * wave 0 0 … … i a_1) ∂sphereMeasure) * ↑(up_pull_filter (up_pull_sea a m) o.order i) = ?m.198 i
    rw [o.integral_cis_mul_wave _ _ _ (norm_direction (abs_le.1 (H.heights b hb)) 0) (hr i hi).le]]
  --> ⊢ I ^ o.order * ∑ i ∈ range (up_half_size 3), (∑ l ∈ range …, ∑ e ∈ range (o.order % 2 + 1), ↑(up_profile (up_pulled a m o.order / 2) l i * √((2 * ↑l + 1) / (4 * π))) * (4 * ↑π * I ^ (l + o.order % 2 - 2 * e) * ↑(bessel (l + o.order % 2 - 2 * e) (up_half_radius 3 i * up_spot_radius (up_dipole_length a) j)) * ↑(o.harmonic l e (direction (up_spot_height b) 0)))) * ↑(up_pull_filter (up_pull_sea a m) o.order i) = …
  simp only [Complex.mk_eq_add_mul_I, up_pull, Nat.reduceEqDiff, ite_false, o.order_code,
    Complex.ofReal_sum, sum_mul, mul_sum, ← sum_add_distrib, parts, up_pull_angle_eq]
  refine sum_comm.trans (sum_congr rfl fun l hl => sum_comm.trans (sum_congr rfl fun e he => ?_))
  --> l : ℕ;  hl : l ∈ range (up_profile_size (up_pulled a m o.order / 2));  e : ℕ
  --> he : e ∈ range (o.order % 2 + 1)
  --> ⊢ ∑ x ∈ range (up_half_size 3), I ^ o.order * (↑(up_profile (up_pulled a m o.order / 2) l x * √((2 * ↑l + 1) / (4 * π))) * (… * ↑(bessel (l + o.order % 2 - 2 * e) (up_half_radius 3 x * …)) * …) * ↑(up_pull_filter (up_pull_sea a m) o.order x)) = I ^ ((o.order + up_pull_degree o.order l e) % 2) * ↑(up_pull_wave a j m o.order l e * o.harmonic l e (direction (up_spot_height b) 0))
  rw [mem_range] at hl he
  --> hl : l < up_profile_size (up_pulled a m o.order / 2);  he : e < o.order % 2 + 1
  push_cast [up_pull_wave, ite_eq_left (And.intro hj (And.intro hl he)), mul_sum, sum_mul,
    up_pull_degree]
  refine sum_congr rfl fun i hi => ?_
  --> i : ℕ;  hi : i ∈ range (up_half_size 3)  ⊢ (long)
  generalize l + o.order % 2 - 2 * e = d
  -- It remains to find these in the checker's table, and to collect the powers of `i`.
  --> d : ℕ  ⊢ (long)
  have radial : up_spot_bessel (if j = 0 then a / up_spins else up_shells + j - 1) d i =
      bessel d (up_half_radius 3 i * up_spot_radius (up_dipole_length a) j) := by
    rw [← up_bessel_eq (hr i hi)]
    --> ⊢ … = up_bessel d …
    cases j <;> simp [up_spot_bessel, ha, up_spot_radius, up_dipole_length, add_assoc]
  have phase : I ^ ((o.order + d) % 2) * (-1) ^ ((o.order + d) / 2) = I ^ o.order * I ^ d := by
    rw [← Complex.I_sq, ← pow_mul, ← pow_add, Nat.mod_add_div, pow_add]
  simp only [radial, ← mul_assoc, phase]
  ring

section

variable (T : TopChecks) (hc : c < up_spins) (S : SeaChecks) (H : PullChecks) (ha : a < up_dipoles)
  (hj : j < up_spot_reach (a / up_spins)) (hb : b < up_spot_heights)
include T hc

theorem TopChecks.pullSeries : HasCells (up_pull_series c o.order) := by
  unfold up_pull_series
  --> ⊢ HasCells (if o.order = 0 then 9 + c else 4)
  split
  --> h✝ : o.order = 0  ⊢ HasCells (9 + c)
  exacts [T.escapes c hc, T.cells 4 (by decide)]

theorem TopChecks.norm_pull_sub_le (hφ : MemLp φ 2) (h : NormLe volume (fun x => f x - φ x) M)
    (y : Space) : ‖pull o c f y - pull o c φ y‖ ≤ up_pull_size c o.order * M := by
  have size := T.normLe_jet (T.pullSeries o hc) o y
  --> size : NormLe volume (fun t => jet (up_pull_series c o.order) o (ofSpace y - ofSpace t)) (up_jet_norm (up_pull_series c o.order) o.order)
  have split := integral_add (size.integrable_mul h) (size.1.integrable_mul hφ)
  --> split : ∫ (a : Space), jet (up_pull_series c o.order) o (ofSpace y - ofSpace a) * (f a - φ a) + ((fun t => jet (up_pull_series c o.order) o (ofSpace y - ofSpace t)) * φ) a = (∫ (a : Space), jet (up_pull_series c o.order) o (ofSpace y - ofSpace a) * (f a - φ a)) + ∫ (a : Space), ((fun t => jet (up_pull_series c o.order) o (ofSpace y - ofSpace t)) * φ) a
  simp only [Pi.mul_apply, ← mul_add, sub_add_cancel] at split
  --> split : ∫ (a : Space), … * f a = … + ∫ (a : Space), jet (up_pull_series c o.order) o (ofSpace y - ofSpace a) * φ a
  rw [pull, pull, split, add_sub_cancel_right]
  --> ⊢ ‖∫ (a : Space), jet (up_pull_series c o.order) o (ofSpace y - ofSpace a) * (f a - φ a)‖ ≤ up_pull_size c o.order * M
  exact size.norm_integral_le h

/-- Cutting a density off at the radius `K` costs the product of its tail and the feedback's. -/
theorem TopChecks.norm_pull_sub_window_le {y : Space} (hf : MemLp f 2) (hy : ‖y‖ ≤ N)
    (h : NormLe volume ((Metric.ball 0 K)ᶜ.indicator f) M) :
    ‖pull o c f y - pull o c ((Metric.ball 0 K).indicator f) y‖ ≤
      min (up_pull_size c o.order) (up_pull_fade (up_pull_series c o.order) (K - N)) * M := by
  have size := T.normLe_jet (T.pullSeries o hc) o y
  --> size : NormLe volume (fun t => jet (up_pull_series c o.order) o (ofSpace y - ofSpace t)) (up_jet_norm (up_pull_series c o.order) o.order)
  have fade := min_rec' (NormLe volume _) (size.indicator measurableSet_ball.compl)
    (fades_jet o (T.pullSeries o hc).width hy K)
  --> fade : NormLe volume ((Metric.ball 0 K)ᶜ.indicator fun t => jet (up_pull_series c o.order) o (ofSpace y - ofSpace t)) (min (up_jet_norm (up_pull_series c o.order) o.order) (up_pull_fade (up_pull_series c o.order) (K - N)))
  refine le_of_eq_of_le
    (congrArg _ ((integral_sub (size.1.integrable_mul hf)
      (size.1.integrable_mul (hf.indicator measurableSet_ball.nullMeasurableSet))).symm.trans
      (congrArg _ (funext fun t => ?_)))) (fade.norm_integral_le h)
  --> t : Space
  --> ⊢ ((fun t => jet (up_pull_series c o.order) o (ofSpace y - ofSpace t)) * f) t - ((fun t => jet (up_pull_series c o.order) o (ofSpace y - ofSpace t)) * (Metric.ball 0 K).indicator f) t = (Metric.ball 0 K)ᶜ.indicator (fun t => jet (up_pull_series c o.order) o (ofSpace y - ofSpace t)) t * (Metric.ball 0 K)ᶜ.indicator f t
  by_cases ht : t ∈ Metric.ball 0 K <;> simp [ht, -Metric.mem_ball]

/-- Without its power of `i`, a derivative of the feedback has a real transform. So the theorems on
overlaps apply to it. -/
theorem TopChecks.isSpectrum (hq : IsHalfRule 3) (hN : 0 < up_spectrum_degree 1)
    (hr : 0 ≤ up_range 1) :
    IsSpectrum 3 (up_spectrum_degree 1)
      (fun x => (I ^ o.order)⁻¹ * jet (up_pull_series c o.order) o (ofSpace x))
      (fun i ω => o.realSymbol ω * up_pull_filter c o.order i) (up_pull_growth c o.order) 0
      (up_pull_norm c o.order) (up_pull_size c o.order ^ 2 - up_pull_norm c o.order ^ 2 +
        (up_pull_growth c o.order * aliasing 3 (up_spectrum_degree 1) (up_range 1)) ^ 2) := by
  obtain ⟨hs, e⟩ := hat_jet (T.pullSeries o hc) o
  --> hs : IsSchwartz fun x => jet (up_pull_series c o.order) o (ofSpace x)
  --> e : (hat fun x => jet (up_pull_series c o.order) o (ofSpace x)) = fun k => o.symbol k * ↑((series (up_pull_series c o.order)).dual.eval k)
  refine (o.isTable hq hN).isSpectrum ?_ rfl hr (fun x => ?_)
    (le_of_eq_of_le ?_ (T.normLe_jet (T.pullSeries o hc) o 0).integral_le)
  rotate_left
  --> x : Space
  --> ⊢ (I ^ o.order)⁻¹ * jet (up_pull_series c o.order) o (ofSpace (-x)) = (starRingEnd ℂ) ((I ^ o.order)⁻¹ * …)
  · rw [map_mul, conj_jet]
    --> ⊢ … = (starRingEnd ℂ) (I ^ o.order)⁻¹ * …
    simp only [jet_ofSpace, Radial.eval_congr _ (norm_neg x)]
    cases o <;> simp [Op.order]
  --> ⊢ ∫ (x : Space), ‖…‖ ^ 2 = ∫ (x : Space), ‖jet (up_pull_series c o.order) o (ofSpace 0 - ofSpace x)‖ ^ 2
  · rw [← integral_sub_left_eq_self _ _ 0]
    --> ⊢ ∫ (x : Space), ‖(I ^ o.order)⁻¹ * jet (up_pull_series c o.order) o (ofSpace (0 - x))‖ ^ 2 = …
    simp only [norm_mul, norm_inv, norm_pow, Complex.norm_I, one_pow, inv_one, one_mul, ofSpace_sub]
  --> ⊢ HasTransform (up_extent 3) … (fun x => ↑(o.transform c x)) 0
  · refine (congrArg (HasTransform _ _ · 0) (funext fun k => ?_)).mp
      (hasTransform_hat (hs.const_mul _) _)
    --> k : Space  ⊢ hat … k / ↑√((2 * π) ^ 3) = ↑(o.transform c k)
    push_cast [hat_const_mul, e, Op.symbol_eq, Op.transform]
    --> ⊢ (I ^ o.order)⁻¹ * (I ^ o.order * ↑(o.realSymbol k) * ↑((series (up_pull_series c o.order)).dual.eval k)) / ↑√((2 * π) ^ 3) = ↑(o.realSymbol k) * ↑((series (up_pull_series c o.order)).dual.eval k) / ↑√((2 * π) ^ 3)
    rw [mul_assoc, inv_mul_cancel_left₀ (pow_ne_zero _ Complex.I_ne_zero)]

omit hc
include S H ha hj hb

/-- The error of a pull comes from the member, from its window, and from the rule in momentum. -/
theorem encloses_pull (hm : m < 3)
    (hf : if m < 2 ∧ 0 < o.order then
      NormLe volume (fun x => f x - member (up_pulled a m o.order) x) (up_transition_error a m)
      else f = member (up_pulled a m o.order)) :
    Encloses (up_pull a j b m o.code)
      (pull o (up_pull_sea a m) f (spot (up_dipole_length a) j b)) := by
  have hc : up_pull_sea a m < up_spins := Nat.mod_lt _ up_spins_pos
  have plain : IsPlain 1 (up_pulled a m o.order) := by
    have listed := H.listed a ha m hm o.order (by cases o <;> simp [Op.order])
    --> listed : up_pulled a m o.order / 2 < up_profiles
    unfold up_pulled at listed ⊢
    --> listed : (if m = 2 then up_exchange_hole a else if o.order = 0 then up_field a m else up_transition a m) / 2 < up_profiles
    --> ⊢ IsPlain 1 (if m = 2 then up_exchange_hole a else if o.order = 0 then up_field a m else up_transition a m)
    split_ifs at listed ⊢
    --> h✝ : m = 2;  listed : up_exchange_hole a / 2 < up_profiles  ⊢ IsPlain 1 (up_exchange_hole a)
    · exact S.isPlain (S.shell ha two_pos) one_ne_zero (by simp) listed
    --> h✝¹ : ¬m = 2;  h✝ : o.order = 0;  listed : up_field a m / 2 < up_profiles  ⊢ IsPlain 1 (up_field a m)
    all_goals exact S.isPlain (S.shell ha (by omega)) one_ne_zero (by simp) listed
  have hq : IsHalfRule 3 := (S.shell (k := 1) ha two_pos).momentum
  have hN : 0 < up_spectrum_degree 1 := add_pos one_pos
    (mul_pos (S.shell (k := 1) ha two_pos).radial.extent_pos (div_pos hq.strip_pos hq.eta_pos))
  obtain ⟨pos, le⟩ := H.radii _ (lt_up_dipoles.1 ha) j hj
  --> pos : 0 < up_spot_radius (up_length (a / up_spins)) j
  --> le : up_spot_radius (up_length (a / up_spins)) j ≤ min (up_range 1) (up_pull_reach (a / up_spins))
  rw [← up_dipole_length] at pos le
  --> pos : 0 < up_spot_radius (up_dipole_length a) j
  --> le : up_spot_radius (up_dipole_length a) j ≤ min (up_range 1) (up_pull_reach (a / up_spins))
  have radius : ‖spot (up_dipole_length a) j b‖ = up_spot_radius (up_dipole_length a) j := by
    rw [spot, norm_smul, norm_direction (abs_le.1 (H.heights b hb)), mul_one, norm_of_nonneg pos.le]
  rw [← radius, le_min_iff] at le
  -- The rule in momentum gives the overlap with the part of the member that is inside its window.
  --> le : ‖spot (up_dipole_length a) j b‖ ≤ up_range 1 ∧ ‖spot (up_dipole_length a) j b‖ ≤ up_pull_reach (a / up_spins)
  have key := (T.isSpectrum o hc hq hN S.members.1).norm_overlap_sub_le plain.isSpectrum
    ((congrArg _ (swapWith_zero _)).trans_le le.1)
  have size := (plain.normLe S.members.1).1
  -- The part outside meets only the tail of the feedback.
  --> size : MemLp (member (up_pulled a m o.order)) 2 volume
  have window := T.norm_pull_sub_window_le o hc size le.2 (plain.outside S.members.1)
  rw [Encloses, ← H.waveOverlap_eq o hq ha hj hb]
  --> ⊢ ‖pull o (up_pull_sea a m) f (spot (up_dipole_length a) j b) - I ^ o.order * waveOverlap (up_half_size 3) (up_half_radius 3) (swapWith (spot (up_dipole_length a) j b)) 1 (fun i ω => o.realSymbol ω * up_pull_filter (up_pull_sea a m) o.order i) (wave 0 0 (up_profile_size (up_pulled a m o.order / 2)) (up_profile (up_pulled a m o.order / 2)))‖ ≤ up_pull a j b m o.code 2
  simp only [up_pull, ite_true, o.order_code, up_pull_error]
  refine (norm_sub_le_norm_sub_add_norm_sub ..).trans ((add_comm ..).trans_le
    (add_le_add ((norm_sub_le_norm_sub_add_norm_sub ..).trans (add_le_add window ?_)) ?_))
  · refine le_of_eq_of_le (congrArg _ ?_)
      ((norm_mul_le_of_le (a₁ := I ^ o.order) (r₁ := 1) (by simp) key).trans_eq ?_)
    · simp only [mul_sub, Dipoles.overlap, mul_assoc, integral_const_mul, pull, ← ofSpace_sub,
        mul_inv_cancel_left₀ (pow_ne_zero _ Complex.I_ne_zero)]
      rfl
    · simp only [zero_mul, zero_add, one_mul, up_profile_slack, up_profile_alias, plain.spec.1,
        aliasing, two_mul (_ ^ 2), add_assoc]
  -- Last comes the difference between the true density and the member that stands for it.
  --> ⊢ ‖… - pull o (up_pull_sea a m) (member (up_pulled a m o.order)) (spot (up_dipole_length a) j b)‖ ≤ if m < 2 ∧ 0 < o.order then up_pull_size (up_pull_sea a m) o.order * up_transition_error a m else 0
  · split_ifs at hf ⊢
    --> h✝ : m < 2 ∧ 0 < o.order
    --> hf : NormLe volume (fun x => f x - member (up_pulled a m o.order) x) (up_transition_error a m)
    --> ⊢ ‖pull o (up_pull_sea a m) f (spot (up_dipole_length a) j b) - pull o (up_pull_sea a m) (member (up_pulled a m o.order)) (spot (up_dipole_length a) j b)‖ ≤ up_pull_size (up_pull_sea a m) o.order * up_transition_error a m
    exacts [T.norm_pull_sub_le o hc size hf _, by rw [hf, sub_self, norm_zero]]

variable {o}

/-- The checker encloses the mean field of the transition density. -/
theorem encloses_transition (ho : o ≠ .one) (hm : m < 2) :
    Encloses (up_pull a j b m o.code)
      (∫ t, jet 4 o (ofSpace (spot (up_dipole_length a) j b) - ofSpace t) *
        transitionDensity (seasOf a m) (kickOf (fun s => (series s).eval) a m) t) := by
  have pos : 0 < o.order := by cases o <;> simp [Op.order] at ho ⊢
  have h := (S.isProblem ha hm).normLe_transition
  --> h : NormLe volume (fun x => transitionDensity (↑(seasOf a m)) (seaKick (2 * a + m)) x - transitionForm (seaBasis (seasOf a m)) (2 * a + m) x) (up_transition_error a m)
  rw [← show up_pull_series (up_pull_sea a m) o.order = 4 from ite_eq_right pos.ne']
  --> ⊢ Encloses (up_pull a j b m o.code) (∫ (t : Space), jet (up_pull_series (up_pull_sea a m) o.order) o … * …)
  refine encloses_pull o T S H ha hj hb (by omega) ?_
  --> ⊢ if m < 2 ∧ 0 < o.order then NormLe volume (fun x => transitionDensity (↑(seasOf a m)) … x - member (up_pulled a m o.order) x) (up_transition_error a m) else transitionDensity (↑(seasOf a m)) (kickOf (fun s => (series s).eval) a m) = member (up_pulled a m o.order)
  simp only [ite_eq_left (And.intro hm pos), up_pulled, ite_eq_right hm.ne, ite_eq_right pos.ne',
    up_transition, ((S.shell ha hm).density _).1, kickOf_eq a hm]
  --> ⊢ NormLe volume (fun x => transitionDensity (↑(seasOf a m)) (seaKick (2 * a + m)) x - transitionForm (seaBasis (seaOf (2 * a + m))) (2 * a + m) x) (up_transition_error a m)
  exact ⟨h.1, h.2⟩

/-- The checker encloses the field of the two dressed holes. -/
theorem encloses_exchange_hole (ho : o ≠ .one) :
    Encloses (up_pull a j b 2 o.code)
      (∫ t, jet 4 o (ofSpace (spot (up_dipole_length a) j b) - ofSpace t) *
        member (up_exchange_hole a) t) := by
  rw [← show up_pull_series (up_pull_sea a 2) o.order = 4 from
    ite_eq_right (by cases o <;> simp [Op.order] at ho ⊢)]
  --> ⊢ Encloses (up_pull a j b 2 o.code) (∫ (t : Space), jet (up_pull_series (up_pull_sea a 2) o.order) o … * member (up_exchange_hole a) t)
  exact encloses_pull o T S H ha hj hb (by omega) (by simp [up_pulled])

/-- The checker encloses the term by which the local field changes the variance. -/
theorem encloses_field (hm : m < 2) :
    Encloses (up_pull a j b m 4)
      (∫ t, jet (9 + up_pull_sea a m) .one (ofSpace (spot (up_dipole_length a) j b) - ofSpace t) *
        member (up_field a m) t) :=
  encloses_pull .one T S H ha hj hb (by omega) (by simp [up_pulled, Op.order, hm.ne])

end

end Jellium.TwoSided.Kinetic

end Jellium.Upper.TwoSided.Kinetic.Pulls

section Jellium.Upper.TwoSided.Kinetic.Enclosure

/-!
# The moments of the feedback for a solved dipole

We evaluate Wick's theorem in ball arithmetic. Its four ingredients are the mean field, the field of
the exchange hole, the variance, and the exchange term. This file reads `Channels.py`, and its
result is `ChannelChecks.re_channel_le`.
-/

open MeasureTheory Finset Numerics Jellium.Math Jellium.Kick Jellium.Growth Jellium.Dipoles
open Jellium.TwoSided.Sea (member)
open Complex (I)
open scoped Shortcuts

namespace Jellium.TwoSided.Kinetic

/-- The four combinations of moments that have a weight, when all points lie in the `xz` plane: the
force along `x` (0), the squared force (1), the force along `z` (2), and its divergence (3). -/
noncomputable def channel : ℕ → ComplexEnds → ComplexPoint → ℂ
  | 0 => jetMoment 1 (.axis 0)
  | 1 => fun A p => ∑ k, jetMoment 2 (.axis k) A p
  | 2 => jetMoment 1 (.axis 2)
  | _ => jetMoment 1 .laplace

/-- The assertions about the solved dipoles, and about their potentials and exchange terms. -/
structure ChannelChecks : Prop where
  exchange : Exchange.ExchangeChecks
  pulls : PullChecks
  amplitudes : ∀ a < up_dipoles, up_amplitude a 0 < 1

variable {kF : Fermi} {J : ℕ → Space → ℝ} {F : ℕ → Space → ℂ} {h : ℕ → Orbital}
  {a j b c : ℕ} {o : Op} {u f : Space → ℂ} {s κ ε M : ℝ} {v v' : Orbital} {x y : Space}

/-- The checker evaluates the derivatives at the nodes. -/
theorem up_jet_eq (s : ℕ) (o : Op) (d z : ℝ) (j b : ℕ) :
    jet s o (ofSpace (spot d j b) - ofSpace (onAxis z)) = up_jet s o.code d j b z := by
  have e : (up_spot_radius d j * √(1 - up_spot_height b ^ 2)) ^ 2 +
        (up_spot_radius d j * up_spot_height b - z) ^ 2 =
      ‖spot d j b - onAxis z‖ ^ 2 := by
    simp [EuclideanSpace.real_norm_sq_eq, Fin.sum_univ_three, spot, direction, onAxis]
  simp only [← ofSpace_sub, jet_ofSpace, up_jet, e, up_derived_at_norm_sq]
  obtain _ | k | _ := o
  on_goal 2 => fin_cases k <;> simp [Op.code, up_pick, spot, direction, onAxis]
  all_goals rfl

/-- Approximate solutions may stand in for the dressed holes. -/
theorem norm_pairing_dressed_sub_le (hu : IsWeakKick kF u) (hκ : ‖seaInverse kF u‖ ≤ κ)
    (hf : MemLp f ⊤) (hM : ∀ t, ‖f t‖ ≤ M) (h : ‖toeplitz kF u v - freeHole kF x‖ ≤ ε)
    (h' : ‖toeplitz kF u v' - freeHole kF y‖ ≤ ε) :
    ‖pairing (dressed kF u x) (mulOp f (mulOp u (dressed kF u y))) -
        pairing v (mulOp f (mulOp u v'))‖ ≤
      M * (κ * (κ * (ε + ε + ε * ε))) := by
  have le {v v' a b} (h : ‖v‖ ≤ a) (h' : ‖v'‖ ≤ b) :=
    norm_pairing_le ((seaInverse kF u).le_of_opNorm_le_of_le hκ h)
      (norm_mulOp_apply_le hf hM (norm_mulOp_apply_le hu.memLp
        (fun t => (hu.norm_eq t).le) ((seaInverse kF u).le_of_opNorm_le_of_le hκ h')))
  --> le : ∀ {v v' : Orbital} {a b : ℝ}, ‖v‖ ≤ a → ‖v'‖ ≤ b → ‖pairing ((seaInverse (↑kF) u) v) ((mulOp f) ((mulOp u) ((seaInverse (↑kF) u) v')))‖ ≤ κ * a * (M * (1 * (κ * b)))
  rw [norm_sub_rev]
  --> ⊢ ‖… - pairing (dressed kF u x) ((mulOp f) ((mulOp u) (dressed kF u y)))‖ ≤ M * (κ * (κ * (ε + ε + ε * ε)))
  refine ((congrArg norm ?_).trans_le (norm_add_le_of_le
    (norm_add_le_of_le
      (le h (norm_freeHole_le (kF := kF) y)) (le (norm_freeHole_le (kF := kF) x) h'))
    (le h h'))).trans_eq (by ring)
  simp only [ContinuousLinearMap.map_sub, seaInverse_toeplitz hu, pairing_sub, sub_pairing, dressed]
  ring

theorem spinMoment_eq (kF : ℕ → Fermi) (A : Dipole) :
    spinMoment kF j o (ofDipole A) (ofSpace y) =
      iteratedDeriv j
        (fun z => insertion kF (ofDipole A) (z * ownField o A y) (z * feedbackField o y ·)) 0 := rfl

/-- A field between the two dressed holes is its integral against one tabulated density. -/
theorem pairing_source (S : IsSolved J F a h) (hf : MemLp f ⊤) :
    pairing (h 0 + I • h 1) (mulOp f (mulOp (kickOf J a 0) (h 0 - I • h 1))) =
      ∫ t, f t * F (up_exchange_hole a) t := by
  have e (c : ℂ) := (Orbital.toFun_add ..).trans
    ((S.probe 0 two_pos).add ((Orbital.toFun_smul ..).trans ((S.probe 1 one_lt_two).const_smul c)))
  --> e : ∀ (c : ℂ), (h 0 + c • h 1).toFun =ᵐ[volume] F (up_probe a 0) + c • F (up_probe a 1)
  rw [sub_eq_add_neg, ← neg_smul,
    pairing_eq_integral (e I) ((toFun_mulOp hf _).trans (.fun_mul .rfl
      ((toFun_mulOp (S.isLocal 0 two_pos).weak.memLp _).trans (.fun_mul .rfl (e (-I))))))]
  --> ⊢ ∫ (x : Space), (F (up_probe a 0) + I • F (up_probe a 1)) x * (f x * (kickOf J a 0 x * (F (up_probe a 0) + -I • F (up_probe a 1)) x)) = …
  refine congrArg (integral _) (funext fun t => ?_)
  --> t : Space  ⊢ … t * (f t * (kickOf J a 0 t * … t)) = f t * F (up_exchange_hole a) t
  simp only [S.exchange_hole, Pi.add_apply, Pi.smul_apply, smul_eq_mul]
  --> ⊢ (F (up_probe a 0) t + I * F (up_probe a 1) t) * (f t * (kickOf J a 0 t * (F (up_probe a 0) t + -I * F (up_probe a 1) t))) = f t * (kickOf J a 0 t * (F (up_probe a 0) t ^ 2 + F (up_probe a 1) t ^ 2))
  linear_combination -(f t * kickOf J a 0 t * F (up_probe a 1) t ^ 2) * Complex.I_sq

section Arithmetic

variable {D g : ℂ} (hD : ‖D - up_det a‖ ≤ up_det_error a)
  (hg : ‖g - up_entry a‖ ≤ up_entry_error a + up_probe_error a) (w : ℂ)
include hD hg

theorem re_le_first_bound {μ x : ℂ} (hμ : Encloses (up_mean_field a j b c) μ)
    (hx : Encloses (up_hole_field a j b c) (-x)) :
    (w * (D * (g * μ - x))).re ≤ up_first_bound a j b c w.re w.im := by
  have h := (((hμ.real_mul hg).add hx).real_mul hD).re_mul_le w
  rwa [← sub_eq_add_neg] at h

/-- From balls around the four ingredients of Wick's formula to a bound on the mean square force,
with a complex weight `w`. -/
theorem re_le_second_bound {μ x v p : Fin 3 → ℂ}
    (hμ : ∀ k : Fin 3, Encloses (up_mean_field a j b k) (μ k))
    (hx : ∀ k : Fin 3, Encloses (up_hole_field a j b k) (-x k))
    (hv : Encloses (up_field_variance a j b) (∑ k, v k))
    (hp : Encloses (up_field_exchange a j b) (∑ k, p k)) :
    (w * ∑ k, D * (g * (μ k ^ 2 + v k) - 2 * μ k * x k + p k)).re ≤
      up_second_bound a j b w.re w.im := by
  have h := ((((Encloses.sum (s := univ)
    fun k _ => (hμ k).mul (((hμ k).real_mul hg).add (hx k).double)).add
    (hv.real_mul hg)).add hp).real_mul hD).re_mul_le w
  simp only [up_second_bound, up_support, up_by_entry, sum_range]
  refine le_of_eq_of_le (congrArg Complex.re ?_) h
  --> ⊢ w * … = w * (D * (∑ i, μ i * (g * μ i + 2 * -x i) + g * ∑ k, v k + ∑ k, p k))
  simp only [Fin.sum_univ_three]
  --> ⊢ w * (D * (g * (μ 0 ^ 2 + v 0) - 2 * μ 0 * x 0 + p 0) + D * (g * (μ 1 ^ 2 + v 1) - 2 * μ 1 * x 1 + p 1) + D * (g * (μ 2 ^ 2 + v 2) - 2 * μ 2 * x 2 + p 2)) = w * (D * (μ 0 * (g * μ 0 + 2 * -x 0) + μ 1 * (g * μ 1 + 2 * -x 1) + μ 2 * (g * μ 2 + 2 * -x 2) + g * (v 0 + v 1 + v 2) + (p 0 + p 1 + p 2)))
  ring

end Arithmetic

namespace TopChecks

variable (H : TopChecks)
include H

theorem norm_feedbackField_le (o : Op) (y t : Space) :
    ‖feedbackField o y t‖ ≤ up_field_top o.order :=
  norm_mul_le_of_le Complex.norm_two.le
    (by simpa [ofSpace_sub] using norm_jet_le_top (H.cells 4 (by decide)) le_rfl o (y - t))

/-- The three components of the force together stretch an orbital by at most its largest value. -/
theorem sum_norm_mulOp_le (y : Space) (hv : ‖v‖ ≤ κ) :
    ∑ k, ‖mulOp (feedbackField (.axis k) y) v‖ ^ 2 ≤ (up_field_top 1 * κ) ^ 2 := by
  have i (w : Orbital) : Integrable (‖w.toFun ·‖ ^ 2) := w.memLp.integrable_norm_pow two_ne_zero
  rw [mul_pow]
  --> ⊢ ∑ k, ‖(mulOp (feedbackField (Op.axis k) y)) v‖ ^ 2 ≤ up_field_top 1 ^ 2 * κ ^ 2
  refine le_trans ?_
    (mul_le_mul_of_nonneg_left (pow_le_pow_left₀ (norm_nonneg _) hv 2) (sq_nonneg _))
  --> ⊢ ∑ k, ‖(mulOp (feedbackField (Op.axis k) y)) v‖ ^ 2 ≤ up_field_top 1 ^ 2 * ‖v‖ ^ 2
  simp only [Orbital.norm_sq_eq]
  --> ⊢ ∑ x, ∫ (t : Space), ‖((mulOp (feedbackField (Op.axis x) y)) v).toFun t‖ ^ 2 ≤ up_field_top 1 ^ 2 * ∫ (t : Space), ‖v.toFun t‖ ^ 2
  rw [← integral_const_mul, ← integral_finsetSum _ fun k _ => i _]
  --> ⊢ ∫ (a : Space), ∑ i, ‖((mulOp (feedbackField (Op.axis i) y)) v).toFun a‖ ^ 2 ≤ ∫ (a : Space), up_field_top 1 ^ 2 * ‖v.toFun a‖ ^ 2
  refine integral_mono_ae (integrable_finsetSum _ fun k _ => i _) ((i v).const_mul _) ?_
  --> ⊢ (fun a => …) ≤ᵐ[volume] fun a => …
  filter_upwards [ae_all_iff.2 fun k =>
    toFun_mulOp ((H.cells.isSchwartz_field (.axis k) y).memLp ⊤) v] with t ht
  --> t : Space
  --> ht : ∀ (i : Fin 3), ((mulOp (feedbackField (Op.axis i) y)) v).toFun t = feedbackField (Op.axis i) y t * v.toFun t
  --> ⊢ ∑ i, ‖((mulOp (feedbackField (Op.axis i) y)) v).toFun t‖ ^ 2 ≤ up_field_top 1 ^ 2 * ‖v.toFun t‖ ^ 2
  simp only [ht, norm_mul, mul_pow, ← sum_mul]
  --> ⊢ (∑ i, ‖feedbackField (Op.axis i) y t‖ ^ 2) * ‖v.toFun t‖ ^ 2 ≤ up_field_top 1 ^ 2 * ‖v.toFun t‖ ^ 2
  refine mul_le_mul_of_nonneg_right
    (le_of_eq_of_le ?_ (pow_le_pow_left₀ (norm_nonneg _)
      (H.norm_feedbackField_le (.axis 2) (onAxis ‖y - t‖) 0) 2)) (sq_nonneg _)
  --> ⊢ ∑ i, ‖feedbackField (Op.axis i) y t‖ ^ 2 = ‖feedbackField (Op.axis 2) (onAxis ‖y - t‖) 0‖ ^ 2
  simp only [feedbackField, ← ofSpace_sub, jet_ofSpace, Radial.eval, sub_zero, norm_onAxis,
    abs_norm, norm_mul, Complex.norm_real, mul_pow, ← mul_sum, ← sum_mul,
    ← EuclideanSpace.norm_sq_eq]
  --> ⊢ ‖2‖ ^ 2 * (‖2‖ ^ 2 * ‖y - t‖ ^ 2 * ‖((derived 1 4).ofSq (↑‖y - t‖ ^ 2)).re‖ ^ 2) = ‖2‖ ^ 2 * (‖2‖ ^ 2 * ‖(onAxis ‖y - t‖).ofLp 2‖ ^ 2 * ‖((derived 1 4).ofSq (↑‖y - t‖ ^ 2)).re‖ ^ 2)
  simp [onAxis]

/-- The crude bound on the exchange term. -/
theorem norm_sum_seaExchange_le (hu : IsGentle kF u s) (hv : ‖v‖ ≤ κ) (hv' : ‖v'‖ ≤ κ) (y : Space) :
    ‖∑ k, seaExchange kF u (feedbackField (.axis k) y) v v'‖ ≤
      (1 + 2 * s) * (up_field_top 1 * κ) ^ 2 := by
  refine (norm_sum_le_of_le _ fun k _ =>
    norm_seaExchange_le hu ((H.cells.isSchwartz_field _ y).memLp ⊤) v v').trans ?_
  --> ⊢ ∑ b, ‖(mulOp (feedbackField (Op.axis b) y)) v‖ * ((1 + 2 * s) * ‖(mulOp (feedbackField (Op.axis b) y)) v'‖) ≤ …
  simp only [mul_left_comm _ (1 + 2 * s), ← mul_sum]
  --> ⊢ (1 + 2 * s) * ∑ i, ‖(mulOp (feedbackField (Op.axis i) y)) v‖ * ‖(mulOp (feedbackField (Op.axis i) y)) v'‖ ≤ …
  refine mul_le_mul_of_nonneg_left
    (le_of_sq_le_sq ((sum_mul_sq_le_sq_mul_sq ..).trans ?_) (sq_nonneg _)) (by linarith [hu.nonneg])
  --> ⊢ (∑ i, … ^ 2) * ∑ i, … ^ 2 ≤ ((up_field_top 1 * κ) ^ 2) ^ 2
  exact (mul_le_mul (H.sum_norm_mulOp_le y hv) (H.sum_norm_mulOp_le y hv') (by positivity)
    (sq_nonneg _)).trans_eq (sq _).symm

/-- A bound on each channel that needs no solution of the sea. -/
theorem norm_channel_le (hc : c < 4) (A : Dipole) (y : Space) :
    ‖channel c (ofDipole A) (ofSpace y)‖ ≤ up_channel_size c := by
  have h {o} (ho : o ≠ Op.one) := (H.norm_jetMoment_le_size ho one_le_two A y).trans_eq (pow_one _)
  --> h : ∀ {o : Op}, o ≠ Op.one → ‖jetMoment 1 o (ofDipole A) (ofSpace y)‖ ≤ up_moment_size o.order
  interval_cases c
  on_goal 2 =>
    --> hc : 1 < 4  ⊢ ‖channel 1 (ofDipole A) (ofSpace y)‖ ≤ up_channel_size 1
    exact (norm_sum_le_of_le _ fun k _ => H.norm_jetMoment_le_size (by simp) le_rfl A y).trans
      (by simp [up_channel_size, Op.order])
  --> hc : 0 < 4  ⊢ ‖channel 0 (ofDipole A) (ofSpace y)‖ ≤ up_channel_size 0
  all_goals exact h (by simp)

end TopChecks

namespace ChannelChecks

variable (H : ChannelChecks) (ha : a < up_dipoles)
include H ha

theorem gentle :
    IsGentle (seasOf a 0) (kickOf seriesFun a 0) (up_amplitude a 0) ∧
    ‖seaInverse (seasOf a 0) (kickOf seriesFun a 0)‖ ≤ up_solved_inverse a := by
  have S := H.exchange.isSolved ha
  --> S : IsSolved (fun s => (series s).eval) member a (Sea.dressedPart a)
  have hu : IsGentle (seasOf a 0) _ _ := ⟨(S.isLocal 0 two_pos).weak, (S.isLocal 0 two_pos).norm_le⟩
  --> hu : IsGentle (↑(seasOf a 0)) (kickOf (fun s => (series s).eval) a 0) (up_amplitude a 0)
  exact ⟨hu, norm_seaInverse_le hu.1 hu.norm_excitation_le (H.amplitudes a ha)⟩

variable (hb : b < up_spot_heights)
include hb

/-- The exchange term, in which the force acts twice on the way from one hole to the other. -/
theorem encloses_exchange :
    letI u := kickOf seriesFun a 0
    Encloses (up_field_exchange a j b)
      (∑ k, seaExchange (seasOf a 0) u (feedbackField (.axis k) (spot (up_dipole_length a) j b))
        (dressed (seasOf a 0) u (upright (up_dipole_length a)).1)
        (dressed (seasOf a 0) u (upright (up_dipole_length a)).2)) := by
  obtain ⟨hu, hκ⟩ := H.gentle ha
  --> hu : IsGentle (↑(seasOf a 0)) (kickOf seriesFun a 0) (up_amplitude a 0)
  --> hκ : ‖seaInverse (↑(seasOf a 0)) (kickOf seriesFun a 0)‖ ≤ up_solved_inverse a
  have size (x) := (seaInverse (seasOf a 0) _).le_of_opNorm_le_of_le hκ
    (Real.le_sqrt_of_sq_le (Sea.norm_freeHole_own a x).le)
  --> size : ∀ (x : Space), ‖(seaInverse (↑(seasOf a 0)) (kickOf seriesFun a 0)) (freeHole (↑(seaOf (2 * a))) x)‖ ≤ up_solved_inverse a * √(up_free_square a)
  unfold up_field_exchange
  --> ⊢ Encloses (fun part => if a < up_lobe_dipoles ∧ j < up_lobe_spheres then up_exchange_ball a j b part else up_pick 0 0 (up_exchange_size a) part) …
  split_ifs with near
  --> near : a < up_lobe_dipoles ∧ j < up_lobe_spheres
  --> ⊢ Encloses (fun part => up_exchange_ball a j b part) …
  · exact H.exchange.encloses near.1 j hb
  --> near : ¬(a < up_lobe_dipoles ∧ j < up_lobe_spheres)  ⊢ Encloses (fun part => …) …
  · refine encloses_pick (w := 0) ?_
    --> ⊢ ‖∑ k, … - 0‖ ≤ up_exchange_size a
    rw [sub_zero, up_exchange_size, ← Real.sq_sqrt (x := up_free_square a) (up_filling_mem _).1,
      ← mul_pow, mul_assoc]
    --> ⊢ ‖…‖ ≤ (1 + 2 * up_amplitude a 0) * (up_field_top 1 * (up_solved_inverse a * √(up_free_square a))) ^ 2
    exact H.exchange.tops.norm_sum_seaExchange_le hu (size _) (size _) _

variable (hj : j < up_spot_reach (a / up_spins))
include hj

/-- The mean field of the dipole's own electron, and of the two kicked seas. -/
theorem encloses_mean (ho : o ≠ .one) :
    letI y := spot (up_dipole_length a) j b
    Encloses (up_mean_field a j b o.code) (ownField o (upright (up_dipole_length a)) y +
      ∑ s ∈ range 2, ∫ t,
        feedbackField o y t * transitionDensity (seasOf a s) (kickOf seriesFun a s) t) := by
  simp only [feedbackField, mul_assoc, integral_const_mul, ← mul_sum]
  --> ⊢ Encloses (up_mean_field a j b o.code) (… + 2 * ∑ i ∈ range 2, ∫ (a_1 : Space), jet 4 o (ofSpace (spot (up_dipole_length a) j b) - ofSpace a_1) * transitionDensity (↑(seasOf a i)) (kickOf seriesFun a i) a_1)
  refine .add ?_ (.double (.sum fun s hs =>
    encloses_transition H.exchange.tops
      H.exchange.toSeaChecks H.pulls ha hj hb ho (mem_range.1 hs)))
  --> ⊢ Encloses (fun p => if p < 2 then up_jet (4 + p) o.code (up_dipole_length a) j b (up_dipole_length a / 2) + (-1) ^ p * up_jet (4 + p) o.code (up_dipole_length a) j b (-up_dipole_length a / 2) else 0) (ownField o (upright (up_dipole_length a)) (spot (up_dipole_length a) j b))
  simp [Encloses, ownField, jets, upright, up_jet_eq, Complex.ext_iff]

/-- The variance of the force in the two kicked seas. -/
theorem encloses_variance :
    letI y := spot (up_dipole_length a) j b
    Encloses (up_field_variance a j b) (∑ s ∈ range 2, ∑ k,
      seaVariance (seasOf a s) (kickOf seriesFun a s) (feedbackField (.axis k) y)) := by
  obtain ⟨T, S⟩ := And.intro H.exchange.tops (H.exchange.isSolved ha)
  --> T : TopChecks;  S : IsSolved (fun s => (series s).eval) member a (Sea.dressedPart a)
  refine .sum fun s hs => ?_
  --> s : ℕ;  hs : s ∈ range 2
  --> ⊢ Encloses (fun x => if up_sea_of (2 * a + s) < up_spins then (fun s sea => have radius := up_variance_error sea (up_square a s) (up_nonlocal a s) (up_field_size a s); up_pick (up_free_variance sea) 0 0 x + up_pick (-1) (-1) 1 x * up_pull a j b s 4 x + up_pick 0 0 radius x) s (up_sea_of (2 * a + s)) else 0) (∑ k, …)
  rw [mem_range] at hs
  --> hs : s < 2
  by_cases hc : up_sea_of (2 * a + s) < up_spins <;> simp only [hc, ite_true, ite_false]
  swap
  --> hc : ¬up_sea_of (2 * a + s) < up_spins  ⊢ Encloses (fun x => 0) …
  · simp [Encloses, seaVariance_empty (seaOf_eq_zero hc), Complex.ext_iff]
  --> hc : up_sea_of (2 * a + s) < up_spins
  --> ⊢ Encloses (fun x => up_pick (up_free_variance (up_sea_of (2 * a + s))) 0 0 x + … + up_pick 0 0 (up_variance_error (up_sea_of (2 * a + s)) (up_square a s) (up_nonlocal a s) (up_field_size a s)) x) …
  refine ((encloses_pick (z := up_free_variance (up_sea_of (2 * a + s)))
    (w := up_free_variance (up_sea_of (2 * a + s))) (by simp)).add
    (encloses_field T H.exchange.toSeaChecks H.pulls ha hj hb hs).neg).widen
    (le_of_eq_of_le ?_ (HasSpheres.norm_seaVariance_sub_le ⟨T.spheres, hc⟩ T.widths (S.isLocal s hs)
      (spot (up_dipole_length a) j b)))
  rw [up_pull_sea, Nat.mod_eq_of_lt hs, Nat.mod_eq_of_lt hc]
  unfold feedbackField seriesFun
  simp only [← ofSpace_sub, ← congrFun (act_series .one (T.escapes _ hc).width), Op.act,
    mul_comm (member ..), ← sub_eq_add_neg]

/-- The part of the mean field that is missing because of the exchange hole. -/
theorem encloses_hole (ho : o ≠ .one) :
    letI u := kickOf seriesFun a 0
    Encloses (up_hole_field a j b o.code)
      (-pairing (dressed (seasOf a 0) u (upright (up_dipole_length a)).1)
        (mulOp (feedbackField o (spot (up_dipole_length a) j b))
          (mulOp u (dressed (seasOf a 0) u (upright (up_dipole_length a)).2)))) := by
  obtain ⟨T, S : IsSolved seriesFun ..⟩ := And.intro H.exchange.tops (H.exchange.isSolved ha)
  --> T : TopChecks;  S : IsSolved seriesFun member a (Sea.dressedPart a)
  have hf := (T.cells.isSchwartz_field o (spot (up_dipole_length a) j b)).memLp ⊤
  --> hf : MemLp (feedbackField o (spot (up_dipole_length a) j b)) ⊤ volume
  have close := norm_pairing_dressed_sub_le (H.gentle ha).1.1 (H.gentle ha).2 hf
    (T.norm_feedbackField_le o _) S.dressed.solve.1 S.dressed.solve.2
  simp only [pairing_source S hf, feedbackField, mul_assoc (2 : ℂ), integral_const_mul,
    ← o.order_code] at close
  exact ((encloses_exchange_hole T H.exchange.toSeaChecks H.pulls ha hj hb ho).double.widen
    close).neg

/-- The weighted moments of one dipole. -/
theorem re_spinMoment_le (w : ℂ) :
    letI d := up_dipole_length a
    (∀ o ≠ Op.one,
      (w * spinMoment (seasOf a) 1 o (ofDipole (upright d)) (ofSpace (spot d j b))).re ≤
        up_first_bound a j b o.code w.re w.im) ∧
    (w * ∑ k, spinMoment (seasOf a) 2 (.axis k) (ofDipole (upright d)) (ofSpace (spot d j b))).re ≤
      up_second_bound a j b w.re w.im := by
  obtain ⟨T, S : IsSolved seriesFun ..⟩ := And.intro H.exchange.tops (H.exchange.isSolved ha)
  --> T : TopChecks;  S : IsSolved seriesFun member a (Sea.dressedPart a)
  obtain ⟨near, solve, entry⟩ := S.dressed
  --> near : IsNear (seasOf a 0) (Sea.dressedPart a 0 + I • Sea.dressedPart a 1) (upright (up_dipole_length a)).1 (up_dressing a) ∧ IsNear (seasOf a 0) (Sea.dressedPart a 0 - I • Sea.dressedPart a 1) (upright (up_dipole_length a)).2 (up_dressing a)
  --> solve : ‖(toeplitz (↑(seasOf a 0)) (kickOf seriesFun a 0)) (Sea.dressedPart a 0 + I • Sea.dressedPart a 1) - freeHole (↑(seasOf a 0)) (upright (up_dipole_length a)).1‖ ≤ up_probe_error a ∧ ‖(toeplitz (↑(seasOf a 0)) (kickOf seriesFun a 0)) (Sea.dressedPart a 0 - I • Sea.dressedPart a 1) - freeHole (↑(seasOf a 0)) (upright (up_dipole_length a)).2‖ ≤ up_probe_error a
  --> entry : ‖pairing (Sea.dressedPart a 0 + I • Sea.dressedPart a 1) ((mulOp (kickOf seriesFun a 0)) (Sea.dressedPart a 0 - I • Sea.dressedPart a 1)) - ↑(up_entry a)‖ ≤ up_probe_error a
  have g := (norm_sub_le_norm_sub_add_norm_sub ..).trans (add_le_add
    ((H.gentle ha).1.norm_green_alone le_rfl (H.amplitudes a ha) near.1.1 near.2.1 solve.1 solve.2)
    entry)
  --> g : ‖green (↑(seasOf a 0)) (kickOf seriesFun a 0) (upright (up_dipole_length a)).1 (upright (up_dipole_length a)).2 - ↑(up_entry a)‖ ≤ 1 / √(1 - up_amplitude a 0 ^ 2) * (up_probe_error a + up_probe_error a + up_probe_error a * up_probe_error a) + up_probe_error a
  have wick {o} (ho : o ≠ Op.one) (y) := T.cells.wick (kF := seasOf a) ho
    (A := upright (up_dipole_length a)) (u := kickOf seriesFun a) (fun _ => rfl)
    (fun s hs => (S.isLocal s hs).weak) y (ownField o (upright (up_dipole_length a)) y)
  simp only [← spinMoment_eq] at wick
  have mean (o) := H.encloses_mean (o := o) ha hb hj
  --> mean : ∀ (o : Op), o ≠ Op.one → Encloses (up_mean_field a j b o.code) (ownField o (upright (up_dipole_length a)) (spot (up_dipole_length a) j b) + ∑ s ∈ range 2, ∫ (t : Space), feedbackField o (spot (up_dipole_length a) j b) t * transitionDensity (↑(seasOf a s)) (kickOf seriesFun a s) t)
  have hole (o) := H.encloses_hole (o := o) ha hb hj
  --> hole : ∀ (o : Op), o ≠ Op.one → Encloses (up_hole_field a j b o.code) (-pairing (dressed (seasOf a 0) (kickOf seriesFun a 0) (upright (up_dipole_length a)).1) ((mulOp (feedbackField o (spot (up_dipole_length a) j b))) ((mulOp (kickOf seriesFun a 0)) (dressed (seasOf a 0) (kickOf seriesFun a 0) (upright (up_dipole_length a)).2))))
  refine ⟨fun o ho => (wick ho _).1 ▸ re_le_first_bound S.det g w (mean o ho) (hole o ho), ?_⟩
  --> ⊢ (w * ∑ k, spinMoment (seasOf a) 2 (Op.axis k) (ofDipole (upright (up_dipole_length a))) (ofSpace (spot (up_dipole_length a) j b))).re ≤ up_second_bound a j b w.re w.im
  simp (disch := simp) only [wick]
  exact re_le_second_bound S.det g w (fun k => mean (.axis k) nofun) (fun k => hole (.axis k) nofun)
    ((H.encloses_variance ha hb hj).congr sum_comm) (H.encloses_exchange ha hb)

omit ha hj in
/-- **The bound on a weighted channel**, at any spot of a solved shell. -/
theorem re_channel_le {t : ℕ} (ht : t < up_shells) (hc : c < 4) (w : ℂ) :
    (w * channel c (ofDipole (upright (up_length t))) (ofSpace (spot (up_length t) j b))).re ≤
      up_channel_bound t j b c w.re w.im := by
  by_cases hj : j < up_spot_reach t <;> simp only [up_channel_bound, hj, ite_true, ite_false]
  swap
  --> hj : ¬j < up_spot_reach t  ⊢ … ≤ up_absolute w.re w.im * up_channel_size c
  · exact (Complex.re_le_norm _).trans
      (norm_mul_le_of_le (up_absolute_eq ..).ge (H.exchange.tops.norm_channel_le hc _ _))
  --> hj : j < up_spot_reach t
  --> ⊢ … ≤ up_spin_share * ∑ x ∈ range up_spins, if c = 1 then up_second_bound (t * up_spins + x) j b w.re w.im else up_first_bound (t * up_spins + x) j b c w.re w.im
  interval_cases c <;> simp only [channel, jetMoment, sum_spinMean, mul_spinMean, re_spinMean]
  --> hc : 0 < 4
  --> ⊢ up_spin_share * ∑ a ∈ range up_spins, (w * spinMoment (seasOf a) 1 (Op.axis 0) (ofDipole (upright (up_length t))) (ofSpace (spot (up_length t) j b))).re ≤ up_spin_share * ∑ x ∈ range up_spins, if 0 = 1 then … else up_first_bound (t * up_spins + x) j b 0 w.re w.im
  all_goals
    refine mul_le_mul_of_nonneg_left (sum_le_sum fun σ hσ => ?_) up_spin_share_pos.le
    obtain ⟨e, lt⟩ := dipole_spec (t := t) (mem_range.1 hσ)
    have h := H.re_spinMoment_le (lt ht) hb (e.symm ▸ hj) w
    rw [seasOf_add, up_dipole_length, e] at h
  --> σ : ℕ;  hσ : σ ∈ range up_spins;  e : (t * up_spins + σ) / up_spins = t
  --> lt : t < up_shells → t * up_spins + σ < up_dipoles
  --> h : (∀ (o : Op), o ≠ Op.one → (w * spinMoment (seasOf σ) 1 o (ofDipole (upright (up_length t))) (ofSpace (spot (up_length t) j b))).re ≤ up_first_bound (t * up_spins + σ) j b o.code w.re w.im) ∧ (w * ∑ k, spinMoment (seasOf σ) 2 (Op.axis k) (ofDipole (upright (up_length t))) (ofSpace (spot (up_length t) j b))).re ≤ up_second_bound (t * up_spins + σ) j b w.re w.im
  --> ⊢ (w * spinMoment (seasOf σ) 1 (Op.axis 0) (ofDipole (upright (up_length t))) (ofSpace (spot (up_length t) j b))).re ≤ if 0 = 1 then up_second_bound (t * up_spins + σ) j b w.re w.im else up_first_bound (t * up_spins + σ) j b 0 w.re w.im
  exacts [h.1 (.axis 0) nofun, h.2, h.1 (.axis 2) nofun, h.1 .laplace nofun]

end ChannelChecks

end Jellium.TwoSided.Kinetic

end Jellium.Upper.TwoSided.Kinetic.Enclosure

section Jellium.Upper.TwoSided.Kinetic.Lines

/-!
# From the fine lengths to the solved ones

At a fixed spot, the moments are much smoother functions of the length than their weights are. So we
interpolate them, and gather the weights before taking any modulus. A reflection turns the spots of
the lower half space into negative lengths, which keeps the weights smooth through zero.

The error of the interpolation changes its sign at each solved length, and so it mostly cancels in
the sum. To profit from that we interpolate from spare pegs too, and eliminate these one by one.

This file reads `Pegs.py`, and its result is `PegChecks.re_integral_le`.
-/

open Finset Numerics Jellium.Math Jellium.Growth Jellium.Dipoles Jellium.Kick
open Complex (I)
open scoped Shortcuts

namespace Jellium.TwoSided.Kinetic

/-- The assertions of `Pegs.py`, and of the files that it imports. -/
structure PegChecks : Prop extends MeshChecks where
  distinct : ∀ i < up_pegs + up_spans, ∀ n < i, 0 < |up_peg i - up_peg n|
  channels : ChannelChecks

variable (c j h n : ℕ) (d : ℝ)

/-- The value of `f` on line `(j, h)`, after `n` reflections. -/
noncomputable def onLine (f : ComplexEnds → ComplexPoint → ℂ) : ℂ :=
  f (ofDipole (upright d)) (ofSpace (spot d j (up_line_height j h n)))

/-- The weight of channel `c` on line `(j, h)`, for the length `d`. -/
noncomputable def lineWeight : ℂ :=
  ⟨up_ket j h d 0, up_ket j h d 1⟩ * ⟨up_bra j h c d 0, up_bra j h c d 1⟩

theorem spot_zero : spot d 0 (up_line_height 0 h n) = (upright d).1 := by
  ext i
  --> i : Fin 3  ⊢ (spot d 0 (up_line_height 0 h n)).ofLp i = (upright d).1.ofLp i
  fin_cases i <;>
    simp [spot, up_line_height, up_spot_radius, up_spot_height, direction, upright, onAxis]

theorem spot_succ :
    spot d (j + 1) (up_line_height (j + 1) h n) =
      up_onion_radius up_spot_step j • direction ((-1) ^ n * up_half_node up_spot_rule h) 0 := by
  simp [spot, up_line_height, up_spot_radius, up_spot_height, pow_add, ← neg_one_pow_eq_pow_mod_two,
    show (2 * h + n % 2) / 2 = h by omega]

/-- The integrand at a spot is a sum of moments, with weights that do not involve the sea. -/
theorem sum_lineWeight :
    ∑ c ∈ range (up_channels j), lineWeight c j h d * onLine j h 0 d (channel c) =
      if j = 0 then oneMoved (ofDipole (upright d)) / 2 else
        up_onion_volume up_spot_step (j - 1) *
          ((up_half_weight up_spot_rule h / 2 : ℝ) * onLine j h 0 d bothMoved) := by
  have e (s z o x) :
      jets s z o (ofSpace (spot d j (up_line_height j h 0)) - ofSpace (onAxis x)) = _ :=
    congrArg₂ (· + z * ·) (up_jet_eq ..) (up_jet_eq ..)
  --> e : ∀ (s : ℕ) (z : ℂ) (o : Op) (x : ℝ), jets s z o (ofSpace (spot d j (up_line_height j h 0)) - ofSpace (onAxis x)) = ↑(up_jet s o.code d j (up_line_height j h 0) x) + z * ↑(up_jet (s + 1) o.code d j (up_line_height j h 0) x)
  have flat (s b z) : up_jet s 1 d j b z = 0 := by simp [up_jet, up_pick]
  have ends : (ofDipole (upright d)).2 = ofSpace (onAxis (-d / 2)) := rfl
  split_ifs with hj
  --> hj : j = 0  ⊢ … = oneMoved (ofDipole (upright d)) / 2
  on_goal 1 => have : (ofDipole (upright d)).1 = _ := congrArg ofSpace (spot_zero h 0 d).symm
  --> this : (ofDipole (upright d)).1 = ofSpace (spot d 0 (up_line_height 0 h 0))
  subst hj
  on_goal 2 => have : (ofDipole (upright d)).1 = ofSpace (onAxis (d / 2)) := rfl
  --> e : ∀ (s : ℕ) (z : ℂ) (o : Op) (x : ℝ), jets s z o (ofSpace (spot d 0 (up_line_height 0 h 0)) - ofSpace (onAxis x)) = ↑(up_jet s o.code d 0 (up_line_height 0 h 0) x) + z * ↑(up_jet (s + 1) o.code d 0 (up_line_height 0 h 0) x)
  --> flat : ∀ (s b : ℕ) (z : ℝ), up_jet s 1 d 0 b z = 0
  --> ⊢ ∑ c ∈ range (up_channels 0), lineWeight c 0 h d * onLine 0 h 0 d (channel c) = oneMoved (ofDipole (upright d)) / 2
  all_goals
    simp only [oneMoved, bothMoved, arm, onLine, this, ends, e]
    simp [*, up_channels, sum_range_succ, Fin.sum_univ_three, lineWeight, up_ket, up_bra, channel,
      Complex.mk_eq_add_mul_I, Op.code]
    grind only [Complex.I_sq]

/-- A negative length is the mirror image of a positive one, and only channel 2 changes its sign. -/
theorem HasSeries.mirror (H : HasSeries) :
    oneMoved (ofDipole (upright ((-1) ^ n * d))) = oneMoved (ofDipole (upright d)) ∧
    onLine j h 0 ((-1) ^ n * d) bothMoved = onLine j h n d bothMoved ∧
    ∀ c, onLine j h 0 ((-1) ^ n * d) (channel c) =
      (if c = 2 then (-1) ^ n else 1 : ℝ) * onLine j h n d (channel c) := by
  have sq : ((-1 : ℝ) ^ n) ^ 2 = 1 := by rw [pow_right_comm, neg_one_sq, one_pow]
  obtain ⟨U, hU⟩ : ∃ U : Space ≃ₗᵢ[ℝ] Space, ∀ x i, U x i = ![1, 1, (-1) ^ n] i * x i :=
    ⟨.piLpCongrRight 2 ![1, 1, if Even n then 1 else .neg ℝ], fun x i => by
      --> x : Space;  i : Fin 3
      --> ⊢ ((LinearIsometryEquiv.piLpCongrRight 2 ![1, 1, if Even n then 1 else LinearIsometryEquiv.neg ℝ]) x).ofLp i = ![1, 1, (-1) ^ n] i * x.ofLp i
      fin_cases i <;> by_cases hn : Even n <;> simp [neg_one_pow_eq_ite, hn]⟩
  have ends : upright ((-1) ^ n * d) = (U (upright d).1, U (upright d).2) := by
    ext i <;> fin_cases i <;> simp [hU, upright, onAxis] <;> ring
  have e : spot ((-1) ^ n * d) j (up_line_height j h 0) = U (spot d j (up_line_height j h n)) := by
    cases j <;> simp only [spot_zero, spot_succ, ends, U.map_smul]
    --> ⊢ up_onion_radius up_spot_step n✝ • direction ((-1) ^ 0 * up_half_node up_spot_rule h) 0 = up_onion_radius up_spot_step n✝ • U (direction ((-1) ^ n * up_half_node up_spot_rule h) 0)
    congr 1
    --> ⊢ direction ((-1) ^ 0 * up_half_node up_spot_rule h) 0 = U (direction ((-1) ^ n * up_half_node up_spot_rule h) 0)
    ext i
    --> i : Fin 3  ⊢ (direction … 0).ofLp i = (U …).ofLp i
    fin_cases i <;> simp [hU, direction, mul_pow, ← mul_assoc, ← pow_two, sq]
  simp only [onLine, e, ends]
  obtain ⟨h₁, h₂⟩ := H.bothMoved_motion U.toAffineIsometryEquiv (upright d)
  --> h₁ : oneMoved (ofDipole (U.toAffineIsometryEquiv (upright d).1, U.toAffineIsometryEquiv (upright d).2)) = oneMoved (ofDipole (upright d))
  --> h₂ : ∀ (y : Space), bothMoved (ofDipole (U.toAffineIsometryEquiv (upright d).1, U.toAffineIsometryEquiv (upright d).2)) (ofSpace (U.toAffineIsometryEquiv y)) = bothMoved (ofDipole (upright d)) (ofSpace y)
  --> ⊢ (long)
  obtain ⟨lap, second, first⟩ :=
    H.jetMoment_motion U.toAffineIsometryEquiv (upright d) (spot d j (up_line_height j h n))
  --> lap : (fun j_1 o => jetMoment j_1 o (ofDipole (U.toAffineIsometryEquiv (upright d).1, U.toAffineIsometryEquiv (upright d).2)) (ofSpace (U.toAffineIsometryEquiv (spot d j (up_line_height j h n))))) 1 Op.laplace = (fun j_1 o => jetMoment j_1 o (ofDipole (upright d)) (ofSpace (spot d j (up_line_height j h n)))) 1 Op.laplace
  --> second : ∑ k, (fun j_1 o => jetMoment j_1 o (ofDipole (U.toAffineIsometryEquiv (upright d).1, U.toAffineIsometryEquiv (upright d).2)) (ofSpace (U.toAffineIsometryEquiv (spot d j (up_line_height j h n))))) 2 (Op.axis k) = ∑ k, (fun j_1 o => jetMoment j_1 o (ofDipole (upright d)) (ofSpace (spot d j (up_line_height j h n)))) 2 (Op.axis k)
  --> first : ∀ (v : Space), ∑ k, ↑((U.toAffineIsometryEquiv.linearIsometryEquiv v).ofLp k) * (fun j_1 o => jetMoment j_1 o (ofDipole (U.toAffineIsometryEquiv (upright d).1, U.toAffineIsometryEquiv (upright d).2)) (ofSpace (U.toAffineIsometryEquiv (spot d j (up_line_height j h n))))) 1 (Op.axis k) = ∑ k, ↑(v.ofLp k) * (fun j_1 o => jetMoment j_1 o (ofDipole (upright d)) (ofSpace (spot d j (up_line_height j h n)))) 1 (Op.axis k)
  --> ⊢ (long)
  refine ⟨h₁, h₂ _, fun c => ?_⟩
  --> c : ℕ
  --> ⊢ channel c (ofDipole (U (upright d).1, U (upright d).2)) (ofSpace (U (spot d j (up_line_height j h n)))) = ↑(if c = 2 then (-1) ^ n else 1) * channel c (ofDipole (upright d)) (ofSpace (spot d j (up_line_height j h n)))
  obtain _ | _ | _ | c := c
  --> ⊢ channel 0 … … = ↑(if 0 = 2 then (-1) ^ n else 1) * channel 0 (ofDipole (upright d)) …
  · simpa [channel, hU, Fin.sum_univ_three] using first (.single 0 1)
  --> ⊢ channel (0 + 1) … … = ↑(if 0 + 1 = 2 then (-1) ^ n else 1) * channel (0 + 1) (ofDipole (upright d)) …
  · exact second.trans (one_mul _).symm
  --> ⊢ channel (0 + 1 + 1) … … = ↑(if 0 + 1 + 1 = 2 then (-1) ^ n else 1) * channel (0 + 1 + 1) (ofDipole (upright d)) …
  · simpa [channel, hU, Fin.sum_univ_three, ← pow_two, sq] using first (.single 2 ((-1) ^ n))
  --> ⊢ channel (c + 1 + 1 + 1) … … = ↑(if c + 1 + 1 + 1 = 2 then (-1) ^ n else 1) * channel (c + 1 + 1 + 1) (ofDipole (upright d)) …
  · exact lap.trans (one_mul _).symm

/-- Each channel is analytic in the length of the dipole. -/
theorem HeightChecks.strip_channel (H : HeightChecks) :
    Strip (2 * up_end_strip) (fun _ => up_channel_growth c) (onLine j h 0 · (channel c)) := by
  have Y := mul_pos two_pos H.strip
  --> Y : 0 < 2 * up_end_strip
  have key (m o) (ho : o ≠ Op.one ∧ m ≤ 2 := by simp) :
      Strip (2 * up_end_strip) (fun _ => Nat.factorial m * up_mean_growth up_end_strip)
        (onLine j h 0 · (jetMoment m o)) := by
    let A (z : ℂ) := endsOf (z • ofSpace Dir.up)
    have dA : Differentiable ℂ A := by simp only [A, endsOf]; /-> ⊢ Differentiable ℂ fun z => (2⁻¹ • z • ofSpace ↑Dir.up, -2⁻¹ • z • ofSpace ↑Dir.up) -/ fun_prop
    have real (d : ℝ) : A d = ofDipole (upright d) := by
      rw [upright_eq, ← endsOf_ofSpace, ofSpace_real_smul]; /-> ⊢ A ↑d = endsOf (d • ofSpace ↑Dir.up) -/ rfl
    have hA {z : ℂ} (hz : |z.im| < 2 * up_end_strip) : EndsInStrip up_end_strip (A z) :=
      endsInStrip_endsOf (by simpa [Dir.norm_smul] using hz.le)
    cases j <;> simp only [onLine, spot_zero, spot_succ]
    --> ⊢ Strip (2 * up_end_strip) … fun x => jetMoment m o (ofDipole (upright x)) (ofSpace (upright x).1)
    · exact .of_entire Y (H.cells.differentiable_jetMoment dA dA.fst) (fun d => by rw [real]; /-> d : ℝ  ⊢ jetMoment m o (ofDipole (upright d)) (ofDipole (upright d)).1 = jetMoment m o (ofDipole (upright d)) (ofSpace (upright d).1) -/ rfl)
        fun z hz => H.norm_jetMoment_le_factorial ho.1 ho.2 (hA hz) (hA hz).1
    --> ⊢ Strip (2 * up_end_strip) … fun x => jetMoment m o (ofDipole (upright x)) (ofSpace (up_onion_radius up_spot_step n✝ • direction ((-1) ^ 0 * up_half_node up_spot_rule h) 0))
    · exact .of_entire Y (H.cells.differentiable_jetMoment dA (differentiable_const (ofSpace _)))
        (fun d => by rw [real]) fun z hz =>
          H.norm_jetMoment_le_factorial ho.1 ho.2 (hA hz) (by simpa using H.strip.le)
  --> key : ∀ (m : ℕ) (o : Op), autoParam (o ≠ Op.one ∧ m ≤ 2) strip_channel._auto_1_1 → Strip (2 * up_end_strip) (fun x => ↑m.factorial * up_mean_growth up_end_strip) fun x => onLine j h 0 x (jetMoment m o)
  obtain _ | _ | _ | c := c
  --> ⊢ Strip (2 * up_end_strip) (fun x => up_channel_growth 0) fun x => onLine j h 0 x (channel 0)
  exacts [key 1 (.axis 0),
    (Strip.sum univ Y fun k _ => key 2 (.axis k)).mono
      (by norm_num [up_channel_growth, ← mul_assoc]),
    key 1 (.axis 2), key 1 .laplace]

/-- Interpolate `f` from `g`, and gather the weights of each value of `g`. -/
theorem re_sum_le_gathered {s t : Finset ℕ} {f g : ℕ → ℂ} {a : ℕ → ℕ → ℝ} {ε : ℕ → ℝ}
    {B : ℕ → ℝ → ℝ → ℝ} (w : ℕ → ℂ) (hf : ∀ i ∈ s, ‖f i - ∑ n ∈ t, a n i * g n‖ ≤ ε i)
    (hg : ∀ n ∈ t, ∀ z, (z * g n).re ≤ B n z.re z.im) :
    (∑ i ∈ s, w i * f i).re ≤ ∑ n ∈ t, B n (∑ i ∈ s, a n i * (w i).re) (∑ i ∈ s, a n i * (w i).im) +
      ∑ i ∈ s, up_absolute (w i).re (w i).im * ε i := by
  simp only [← Complex.re_ofReal_mul, ← Complex.im_ofReal_mul, ← Complex.re_sum, ← Complex.im_sum]
  --> ⊢ (∑ i ∈ s, w i * f i).re ≤ ∑ x ∈ t, B x (∑ i ∈ s, ↑(a x i) * w i).re (∑ i ∈ s, ↑(a x i) * w i).im + …
  refine le_of_eq_of_le ?_ (add_le_add (sum_le_sum fun n hn => hg n hn _)
    ((Complex.re_le_norm _).trans
      (norm_sum_le_of_le _ fun i hi => norm_mul_le_of_le (up_absolute_eq ..).ge (hf i hi))))
  --> ⊢ (∑ i ∈ s, w i * f i).re = ∑ i ∈ t, ((∑ i_1 ∈ s, ↑(a i i_1) * w i_1) * g i).re + (∑ b ∈ s, { re := (w b).re, im := (w b).im } * (f b - ∑ n ∈ t, ↑(a n b) * g n)).re
  simp only [← Complex.re_sum, ← Complex.add_re, mul_sub, sum_sub_distrib, mul_sum, sum_mul,
    sum_comm (s := t), mul_assoc, mul_left_comm (w _), add_sub_cancel]

theorem up_peg_sources_le (i : ℕ) : up_peg_sources i ≤ i ∧ up_peg_sources i ≤ up_pegs := by
  grind [up_peg_sources]

/-- What is left of `f` at length `i`, after interpolating it from the earlier pegs. -/
noncomputable def pegRemainder (f : ℝ → ℂ) (i : ℕ) : ℂ :=
  f (up_peg i) - ∑ n ∈ range (up_peg_sources i), up_peg_weight i n * f (up_peg n)

/-- Newton's form of the interpolation. -/
theorem sum_pegRemainder (f : ℝ → ℂ) (i : ℕ) :
    ∑ n ∈ range up_pegs, up_peg_share n i * pegRemainder f n =
      f (up_peg i) - if i < up_pegs then 0 else pegRemainder f i := by
  induction i using Nat.strong_induction_on with | _ i ih => ?_
  --> ih : ∀ m < i, ∑ n ∈ range up_pegs, ↑(up_peg_share n m) * pegRemainder f n = f (up_peg m) - if m < up_pegs then 0 else pegRemainder f m
  have earlier (m) (hm : m ∈ range (up_peg_sources i)) :
      ∑ n ∈ range up_pegs,
          (if m < i then up_peg_weight i m * up_peg_share n m else 0 : ℝ) * pegRemainder f n =
        up_peg_weight i m * f (up_peg m) := by
    have lt := (up_peg_sources_le i).imp (mem_range.1 hm).trans_le (mem_range.1 hm).trans_le
    --> lt : m < i ∧ m < up_pegs
    simp [lt, mul_assoc, ← mul_sum, ih]
  simp only [up_peg_share.eq_def _ i, Complex.ofReal_add, Complex.ofReal_sum, add_mul, sum_mul,
    sum_add_distrib, Complex.ofReal_natCast]
  --> ⊢ ∑ x ∈ range up_pegs, ↑(if i = x then 1 else 0) * pegRemainder f x + ∑ x ∈ range up_pegs, ∑ i_1 ∈ range (up_peg_sources i), ↑(if i_1 < i then up_peg_weight i i_1 * up_peg_share x i_1 else 0) * pegRemainder f x = …
  rw [sum_comm, sum_congr rfl earlier]
  --> ⊢ … + ∑ x ∈ range (up_peg_sources i), ↑(up_peg_weight i x) * f (up_peg x) = …
  split_ifs with hi <;> simp [hi, pegRemainder]

namespace PegChecks

variable {c j h n} (H : PegChecks)
include H

/-- The checker bounds what interpolation from the earlier pegs leaves of a moment. -/
theorem norm_pegRemainder_le (hc : c < 4) {i : ℕ} (hi : i < up_pegs + up_spans) :
    ‖pegRemainder (onLine j h 0 · (channel c)) i‖ ≤ up_peg_error c i := by
  unfold up_peg_error pegRemainder
  --> ⊢ ‖… (up_peg i) - ∑ n ∈ range (up_peg_sources i), ↑(up_peg_weight i n) * (fun x => onLine j h 0 x (channel c)) (up_peg n)‖ ≤ if up_peg_sources i = 0 then up_channel_size c else (∏ n ∈ range (up_peg_sources i), |up_peg_image i n|) * up_channel_growth c
  split_ifs with none
  --> none : up_peg_sources i = 0  ⊢ … ≤ up_channel_size c
  · simpa [none, onLine] using H.norm_channel_le hc _ _
  --> none : ¬up_peg_sources i = 0
  --> ⊢ ‖(fun x => onLine j h 0 x (channel c)) (up_peg i) - ∑ n ∈ range (up_peg_sources i), ↑(up_peg_weight i n) * (fun x => onLine j h 0 x (channel c)) (up_peg n)‖ ≤ (∏ n ∈ range (up_peg_sources i), |up_peg_image i n|) * up_channel_growth c
  have le := (up_peg_sources_le i).1
  --> le : up_peg_sources i ≤ i
  have key := (H.strip_channel c j h).interpolate (N := up_peg_sources i)
    (x := fun n => up_peg (if n ∈ range (up_peg_sources i) then n else i)) fun m hm n hn e => by
      --> m : ℕ;  hm : m ∈ ↑(range (up_peg_sources i + 1));  n : ℕ;  hn : n ∈ ↑(range (up_peg_sources i + 1))
      --> e : (fun n => up_peg (if n ∈ range (up_peg_sources i) then n else i)) m = (fun n => up_peg (if n ∈ range (up_peg_sources i) then n else i)) n
      --> ⊢ m = n
      have distinct := H.distinct
      --> distinct : ∀ i < up_pegs + up_spans, ∀ n < i, 0 < |up_peg i - up_peg n|
      simp only [abs_pos, sub_ne_zero, mem_coe, mem_range] at distinct hm hn e
      --> distinct : ∀ i < up_pegs + up_spans, ∀ n < i, up_peg i ≠ up_peg n;  hm : m < up_peg_sources i + 1
      --> hn : n < up_peg_sources i + 1
      --> e : up_peg (if m < up_peg_sources i then m else i) = up_peg (if n < up_peg_sources i then n else i)
      grind
  simp +contextual only [discWeight, notMem_range_self, ite_true, ite_false] at key
  exact key

/-- The contribution of one peg, once all the weights on it have been gathered into `w`. -/
theorem re_peg_le (hc : c < 4) (hh : h < up_lines j) (hn : n < up_pegs) (w : ℂ) :
    (w * pegRemainder (onLine j h 0 · (channel c)) n).re ≤ up_peg_bound n j h c w.re w.im := by
  by_cases solved : n < 2 * up_shells <;> simp only [up_peg_bound, solved, ite_true, ite_false]
  --> solved : n < 2 * up_shells
  --> ⊢ … ≤ up_channel_bound (n / 2) j (up_line_height j h n) c ((if c = 2 then (-1) ^ n else 1) * w.re) ((if c = 2 then (-1) ^ n else 1) * w.im)
  · rw [pegRemainder, up_peg_sources, ite_eq_right (by omega), sum_range_zero, sub_zero, up_peg,
      ite_eq_left solved, (H.cells.mirror ..).2.2, ← mul_assoc, mul_comm w]
    --> ⊢ (↑(if c = 2 then (-1) ^ n else 1) * w * onLine j h n (up_length (n / 2)) (channel c)).re ≤ …
    simp only [← Complex.re_ofReal_mul, ← Complex.im_ofReal_mul]
    --> ⊢ … ≤ up_channel_bound (n / 2) j (up_line_height j h n) c (↑(if c = 2 then (-1) ^ n else 1) * w).re (↑(if c = 2 then (-1) ^ n else 1) * w).im
    exact H.channels.re_channel_le (by grind [up_lines, up_line_height, up_spot_heights])
      (Nat.div_lt_of_lt_mul solved) hc _
  --> solved : ¬n < 2 * up_shells
  --> ⊢ (w * pegRemainder (fun x => onLine j h 0 x (channel c)) n).re ≤ up_absolute w.re w.im * up_peg_error c n
  · exact (Complex.re_le_norm _).trans
      (norm_mul_le_of_le (up_absolute_eq ..).ge (H.norm_pegRemainder_le hc (by omega)))

/-- Interpolation gathers the weights of all the lengths on the pegs. -/
theorem re_line_le (hh : h < up_lines j) :
    (∑ i ∈ range up_spans, up_onion_volume up_span_step (i / 2) * ∑ c ∈ range (up_channels j),
        lineWeight c j h (up_span i) * onLine j h 0 (up_span i) (channel c)).re ≤
      up_line_bound j h := by
  simp only [mul_sum, ← mul_assoc]
  --> ⊢ (∑ x ∈ range up_spans, ∑ x_1 ∈ range (up_channels j), ↑(up_onion_volume up_span_step (x / 2)) * lineWeight x_1 j h (up_span x) * onLine j h 0 (up_span x) (channel x_1)).re ≤ up_line_bound j h
  rw [sum_comm, Complex.re_sum]
  --> ⊢ ∑ i ∈ range (up_channels j), (∑ x ∈ range up_spans, … * lineWeight i j h (up_span x) * onLine j h 0 (up_span x) (channel i)).re ≤ up_line_bound j h
  refine sum_le_sum fun c hc => ?_
  --> c : ℕ;  hc : c ∈ range (up_channels j)  ⊢ (long)
  replace hc : c < 4 := by grind [up_channels]
  refine (re_sum_le_gathered (a := fun n i => up_peg_share n (up_pegs + i)) _
    (fun i hi => le_of_eq_of_le ?_
      (H.norm_pegRemainder_le (j := j) (h := h) hc (Nat.add_lt_add_left (mem_range.1 hi) _)))
    fun n hn => H.re_peg_le hc hh (mem_range.1 hn)).trans_eq ?_
  --> i : ℕ;  hi : i ∈ range up_spans
  --> ⊢ ‖onLine j h 0 (up_span i) (channel c) - ∑ n ∈ range up_pegs, ↑(up_peg_share n (up_pegs + i)) * pegRemainder (fun x => onLine j h 0 x (channel c)) n‖ = ‖pegRemainder (fun x => onLine j h 0 x (channel c)) (up_pegs + i)‖
  · rw [sum_pegRemainder, up_peg, ite_eq_right (by grind [up_pegs])]
    --> ⊢ ‖… - (onLine j h 0 (if up_pegs + i < up_pegs then up_spare_peg (up_pegs + i - 2 * up_shells) else up_span (up_pegs + i - up_pegs)) (channel c) - if up_pegs + i < up_pegs then 0 else …)‖ = ‖pegRemainder (fun x => onLine j h 0 x (channel c)) (up_pegs + i)‖
    simp
  have inner (n) (hn : n ∈ range up_pegs) (w : ℕ → ℝ) :=
    sum_subset (f := fun i => up_peg_share n (up_pegs + i) * w i)
      (range_mono (min_le_right up_span_inner up_spans)) fun i _ _ => by
        --> n : ℕ;  hn : n ∈ range up_pegs;  w : ℕ → ℝ;  i : ℕ;  x✝¹ : i ∈ range up_spans
        --> x✝ : i ∉ range (min up_span_inner up_spans)  ⊢ up_peg_share n (up_pegs + i) * w i = 0
        rw [up_peg_share, up_peg_sources, ite_eq_right (by grind), ite_eq_right (by grind)]
        --> ⊢ (↑0 + ∑ m ∈ range 0, if m < up_pegs + i then up_peg_weight (up_pegs + i) m * up_peg_share n m else 0) * w i = 0
        simp
  --> inner : ∀ n ∈ range up_pegs, ∀ (w : ℕ → ℝ), ∑ x ∈ range (min up_span_inner up_spans), up_peg_share n (up_pegs + x) * w x = ∑ x ∈ range up_spans, up_peg_share n (up_pegs + x) * w x
  --> ⊢ (long)
  simp +contextual only [Complex.re_ofReal_mul, Complex.im_ofReal_mul, inner]
  rfl

/-- The checker bounds the integral over the dipoles. -/
theorem re_integral_le : (∫ x, dipoleEnergy x).re ≤ up_lines_bound + up_mesh_error := by
  refine (sub_le_iff_le_add'.1 ((Complex.re_le_norm _).trans H.norm_sub_mesh_le)).trans
    (add_le_add (le_of_eq_of_le ?_
      (sum_le_sum fun j _ => sum_le_sum fun h hh => H.re_line_le (mem_range.1 hh))) le_rfl)
  --> ⊢ (∑ i ∈ range up_span_count, ↑(up_onion_volume up_span_step i) * (oneMoved (ofDipole (upright (up_onion_radius up_span_step i))) + spotSum (up_onion_radius up_span_step i))).re = ∑ i ∈ range (up_spot_spheres + 1), ∑ i_1 ∈ range (up_lines i), (∑ i_2 ∈ range up_spans, ↑(up_onion_volume up_span_step (i_2 / 2)) * ∑ c ∈ range (up_channels i), lineWeight c i i_1 (up_span i_2) * onLine i i_1 0 (up_span i_2) (channel c)).re
  have pairs (f : ℕ → ℂ) (N) :
      ∑ i ∈ range (2 * N), f i = ∑ i ∈ range N, (f (2 * i) + f (2 * i + 1)) := by
    induction N <;> simp [mul_add, sum_range_succ, add_assoc, *]
  simp only [← Complex.re_sum, sum_lineWeight, up_span, (H.cells.mirror 0 0 _ _).1,
    (H.cells.mirror ..).2.1, up_spans, pairs, sum_comm (t := range up_span_count)]
  refine congrArg _ (sum_congr rfl fun i _ => ?_)
  --> i : ℕ;  x✝ : i ∈ range up_span_count  ⊢ (long)
  simp [sum_range_succ', up_lines, onLine, spot_succ, pow_succ, show (2 * i + 1) / 2 = i by omega,
    ← mul_add, ← mul_sum, spotSum, add_comm (oneMoved _)]

end PegChecks

end Jellium.TwoSided.Kinetic

end Jellium.Upper.TwoSided.Kinetic.Lines

section Jellium.Upper.TwoSided.Kinetic.Total

/-!
# The kinetic energy of the metered kick

It has three parts: that of the meter's noise, that of the kick and the feedback if nothing moved,
and the change that the move makes. The result is `KineticChecks.kinetic_le`.
-/

open Real Numerics Jellium.Kick Jellium.Meter Jellium.Dipoles

namespace Jellium.TwoSided.Kinetic

/-- What we need of the solved shells, and the assertions of the numerics in this folder. -/
structure KineticChecks : Prop where
  sea : Exchange.LobeChecks
  amplitudes : ∀ a < up_dipoles, ∀ s < 2, up_amplitude a s < 1
  band : 1 < up_band_step * up_band_count
  pulls : PullChecks
  heights : 0 < up_end_strip ∧ 0 < up_end_share ∧ up_end_share < 1 ∧ 0 < up_band_weight ∧
    ∀ s < 2, up_end_row < up_cell_rows s ∧ up_band_weight < up_series_width (4 + s) ^ 2 / 4 ∧
      up_end_strip ≤ (up_end_row + 1) * up_cell_step s
  spheres : SphereChecks
  cells : ∀ s < 9 + up_spins, 0 < up_cell_step s ∧ 0 < up_cell_slope s ∧ up_cell_slope s < 1
  kernel : 0 < up_kernel_rate ∧ 0 < up_kernel_radius
  orbits : Exchange.OrbitChecks
  mesh : 0 < up_span_step ∧ 2 < 7 / 8 * up_kernel_rate * (up_span_step * up_span_count) ∧
    0 < up_spot_step ∧ 2 < 2 * up_kernel_rate * (up_spot_step * up_spot_spheres) ∧
    0 < up_spot_strip ∧ up_spot_rule < up_halves
  meter : MeterChecks
  pegs : ∀ i < up_pegs + up_spans, ∀ n < i, 0 < |up_peg i - up_peg n|

namespace KineticChecks

variable (H : KineticChecks)
include H

theorem topChecks : TopChecks :=
  have ⟨strip, lower, upper, weight, fits⟩ := H.heights
  have cells (s) (hs : s < 9 + up_spins) : Growth.HasCells s :=
    ⟨H.sea.widths.2 s (hs.trans_le H.spheres.count), (H.cells s hs).1, (H.cells s hs).2⟩
  ⟨⟨fun s _ => cells s (by omega),
      H.meter.dual_nonneg H.sea.widths, H.band, strip, ⟨lower, upper⟩, weight, fits⟩,
    H.sea.widths, H.spheres, fun c _ => cells _ (by omega), H.kernel.1, H.kernel.2⟩

theorem pegChecks : PegChecks :=
  have ⟨span, count, spot, spheres, strip, rule⟩ := H.mesh
  ⟨⟨H.topChecks, ⟨span, count⟩, ⟨spot, spheres⟩, strip, H.sea.rules _ rule⟩, H.pegs,
    ⟨H.sea, H.topChecks, H.orbits⟩, H.pulls, (H.amplitudes · · 0 two_pos)⟩

/-- **The bound on the kinetic energy**, in the form that `not_isLowerBound_metered` takes. -/
theorem kinetic_le {W : Multiplier} (hW : W.θ = series 3) {K : Bool → ℝ} (hK : AreSeas K) :
    noiseKinetic (series 2).eval meterLink (series 6).eval +
        6 * π ^ 2 * up_majority * (kickedKinetic K (fedBack (bySpins seriesFun) meterLink) +
          feedbackKinetic K (bySpins seriesFun) (series 2).eval meterLink
            fun _ => Kick.kernelOf (W.symbol · - 1)) ≤
      up_kinetic_bound W.κ W.height W.rate := by
  have moved : _ * feedbackKinetic K (bySpins seriesFun) _ meterLink _ ≤ _ :=
    H.topChecks.feedbackKinetic_le hW hK
  --> moved : (6 * π ^ 2 * up_majority * feedbackKinetic K (bySpins seriesFun) (series 2).eval meterLink fun x => kernelOf fun x => W.symbol x - 1) ≤ (∫ (x : Space), dipoleEnergy x).re + up_kernel_loss (up_kernel_error W.κ W.height W.rate)
  rw [H.meter.noiseKinetic_eq H.sea.widths, up_kinetic_bound]
  --> ⊢ up_noise_kinetic + … ≤ up_noise_kinetic + up_kick_kinetic + up_lines_bound + up_mesh_error + up_kernel_loss (up_kernel_error W.κ W.height W.rate)
  linear_combination H.spheres.kickedKinetic_le H.sea.widths hK + moved + H.pegChecks.re_integral_le

end KineticChecks

end Jellium.TwoSided.Kinetic

end Jellium.Upper.TwoSided.Kinetic.Total

/-!
----------------------------------------------------------------------------------------------------
# Chapter 14. The upper bound from the two-sided kick

`TwoSided.not_isLowerBound` adds up all the terms.

* `TwoSided.Remote`: The holes and the mean kicks of the solved dipoles
* `TwoSided.Coulomb`: The whole Coulomb energy
* `TwoSided.Main`: The upper bound from the two-sided kick
-/

section Jellium.Upper.TwoSided.Remote

/-!
# The holes and the mean kicks of the solved dipoles

The a priori bounds for distant dipoles need only a few norms of each kick, which `IsMild` lists. We
read them off the solution of the sea.
-/

open MeasureTheory Real Numerics Jellium.Kick Jellium.Math Jellium.Growth Jellium.Dipoles
open scoped Shortcuts

namespace Jellium.TwoSided

variable {kF : Fermi} {F : ℕ → Space → ℂ} {a : ℕ} {h : ℕ → Orbital} {γ : ℕ → ℕ → Orbital}

theorem noise_upright (d : ℝ) :
    -noise (seriesFun 2) (upright d) (upright d) / 2 = up_series 2 (d ^ 2) - up_series 2 0 := by
  have pair (x y) : seriesFun 2 (onAxis x - onAxis y) = up_series 2 ((x - y) ^ 2) := by
    rw [seriesFun, ← (up_series_eq ..).1, ← sq_abs (x - y), ← norm_onAxis]
    --> ⊢ up_series 2 (‖onAxis x - onAxis y‖ ^ 2) = up_series 2 (‖onAxis (x - y)‖ ^ 2)
    simp only [onAxis, PiLp.single_sub]
  simp only [noise, upright, pair]
  --> ⊢ -(up_series 2 ((d / 2 - d / 2) ^ 2) - up_series 2 ((d / 2 - -d / 2) ^ 2) - up_series 2 ((-d / 2 - d / 2) ^ 2) + up_series 2 ((-d / 2 - -d / 2) ^ 2)) / 2 = up_series 2 (d ^ 2) - up_series 2 0
  ring_nf

theorem IsNear.isDressed {u : Space → ℂ} {h : Orbital} {y : Space} {δ κ ε : ℝ} (H : IsNear kF h y δ)
    (hu : IsWeakKick kF u) (hκ : ‖seaInverse kF u‖ ≤ κ)
    (hε : ‖toeplitz kF u h - freeHole kF y‖ ≤ ε) : IsDressed kF u y (δ + κ * ε) :=
  let ⟨α, hα, near⟩ := H.2.2
  ⟨α, _, hα, norm_sub_le_of_le near ((seaInverse kF u).le_of_opNorm_le_of_le hκ hε), by
    --> ⊢ (seaInverse (↑kF) u) (freeHole (↑kF) y) = α • freeHole (↑kF) y + (h - α • freeHole (↑kF) y - (seaInverse (↑kF) u) ((toeplitz (↑kF) u) h - freeHole (↑kF) y))
    rw [(seaInverse kF u).map_sub, seaInverse_toeplitz hu]; /-> ⊢ … = α • freeHole (↑kF) y + (h - α • freeHole (↑kF) y - (h - (seaInverse (↑kF) u) (freeHole (↑kF) y))) -/ abel⟩

/-- The solution for a dipole gives the bounds that we need at a distance. -/
theorem IsModal.isMild (S : IsModal seriesFun F a h γ) (h₁ : ∀ s < 2, up_amplitude a s < 1) :
    IsMild a := by
  have gentle (s hs) := (S.isLocal s hs).isGentle
  --> gentle : ∀ s < 2, IsGentle (↑(seasOf a s)) (kickOf seriesFun a s) (up_amplitude a s)
  have hu := gentle 0 two_pos
  --> hu : IsGentle (↑(seasOf a 0)) (kickOf seriesFun a 0) (up_amplitude a 0)
  obtain ⟨near, solve, entry⟩ := S.dressed
  --> near : IsNear (seasOf a 0) (h 0 + Complex.I • h 1) (upright (up_dipole_length a)).1 (up_dressing a) ∧ IsNear (seasOf a 0) (h 0 - Complex.I • h 1) (upright (up_dipole_length a)).2 (up_dressing a)
  --> solve : ‖(toeplitz (↑(seasOf a 0)) (kickOf seriesFun a 0)) (h 0 + Complex.I • h 1) - freeHole (↑(seasOf a 0)) (upright (up_dipole_length a)).1‖ ≤ up_probe_error a ∧ ‖(toeplitz (↑(seasOf a 0)) (kickOf seriesFun a 0)) (h 0 - Complex.I • h 1) - freeHole (↑(seasOf a 0)) (upright (up_dipole_length a)).2‖ ≤ up_probe_error a
  --> entry : ‖pairing (h 0 + Complex.I • h 1) ((mulOp (kickOf seriesFun a 0)) (h 0 - Complex.I • h 1)) - ↑(up_entry a)‖ ≤ up_probe_error a
  have hκ := norm_seaInverse_le hu.1 hu.norm_excitation_le (h₁ 0 two_pos)
  --> hκ : ‖seaInverse (↑(seasOf a 0)) (kickOf seriesFun a 0)‖ ≤ 1 / √(1 - up_amplitude a 0 ^ 2)
  refine ⟨⟨hu.1, hκ, ?_, near.1.isDressed hu.1 hκ solve.1, near.2.isDressed hu.1 hκ solve.2⟩,
    gentle, h₁, S.pairs, fun s hs => .of_normLe (S.kick_norm s hs), fun s _ => ⟨exp_pos _, ?_⟩⟩
  --> ⊢ ‖ownEntry (↑(seasOf a 0)) seriesFun (upright (up_dipole_length a))‖ ≤ up_solved_entry a
  · exact (norm_le_norm_add_norm_sub' _ _).trans <| add_le_add (Complex.norm_real _).le <|
      (norm_sub_le_norm_sub_add_norm_sub ..).trans <|
      add_le_add (hu.norm_green_alone le_rfl (h₁ 0 two_pos) near.1.1 near.2.1 solve.1 solve.2) entry
  --> s : ℕ;  x✝ : s < 3
  --> ⊢ up_mean_kick a s ≤ ‖meanKick (seasOf a s) seriesFun s (upright (up_dipole_length a))‖
  unfold up_mean_kick meanKick
  --> ⊢ rexp (if s < 2 then -(up_square a s ^ 2 / 2 + √(up_pairs a s) ^ 2) / 2 else up_series 2 (up_dipole_length a ^ 2) - up_series 2 0) ≤ ‖if s < 2 then seaDet (↑(seasOf a s)) (dipoleKick (seriesFun s) (upright (up_dipole_length a))) else ↑(rexp (-noise (seriesFun 2) (upright (up_dipole_length a)) (upright (up_dipole_length a)) / 2))‖
  split_ifs with hs
  --> hs : s < 2  ⊢ rexp (… / 2) ≤ ‖…‖
  · exact exp_le_norm_seaDet (gentle s hs).1 (S.pairs s hs) (S.isLocal s hs).square
  --> hs : ¬s < 2  ⊢ rexp (… - up_series 2 0) ≤ ‖…‖
  · rw [noise_upright, Complex.norm_of_nonneg (exp_nonneg _)]

end Jellium.TwoSided

end Jellium.Upper.TwoSided.Remote

section Jellium.Upper.TwoSided.Coulomb

/-!
# The whole Coulomb energy

The integral over two dipoles becomes a sum over their lengths. Exchange, the three-point term and
the exchange of one quantum are known, and the rest becomes a sum over distances and angles.
-/

open Finset Real Numerics Jellium.Kick Jellium.Math Jellium.Growth Jellium.TwoSided.Sea
  Jellium.TwoSided.Kinetic Jellium.Dipoles
open scoped Shortcuts

namespace Jellium.TwoSided

/-- The assertions about the state itself. -/
structure StateChecks : Prop where
  strips : StripChecks
  meter : MeterChecks
  rows : RowChecks
  theta : up_theta_row < up_cell_rows 3
  amplitudes : ∀ a < up_dipoles, ∀ s < 2, up_amplitude a s < 1

/-- The assertions about the Coulomb energy. -/
structure CoulombChecks : Prop where
  coherent : CoherentChecks
  angles : AngleChecks
  jobs : JobChecks
  ends : ∀ s < 3, EndChecks s
  near : ∀ i < up_distances, up_distance i < up_farthest

/-- With `isMild`, these are the fields of the other structures that aren't assertions. -/
theorem StateChecks.consequences (H : StateChecks) :
    NoiseChecks ∧ 0 < up_series_width 3 ∧
    (∀ t x y, IsSquareOf t x y → |y| ≤ up_theta_tube → |((series 3).ofSq t).im| ≤ up_theta_swing) ∧
    (∀ s < 2, ∀ t, InTube up_sea_strip t → |((series s).ofSq t).im| ≤ up_sea_height s) ∧
    ∀ c < up_problems, ∀ x y : Space, ‖x - y‖ ≤ up_dipole_length (c / 2) →
      |(series (c % 2)).eval x - (series (c % 2)).eval y| ≤ up_sea_swing c :=
  ⟨H.meter.dual_nonneg H.strips.series, H.strips.series.2 3 H.strips.series.1,
    fun _ _ _ => abs_im_series_le H.strips (by decide) H.theta,
    H.rows.height H.strips, H.rows.swing H.strips⟩

theorem StateChecks.isMild (H : StateChecks) (S : SeaChecks) (a : ℕ) (ha : a < up_dipoles) :
    IsMild a :=
  let ⟨_, _, h⟩ := S.isModal ha
  h.isMild (H.amplitudes a ha)

/-- **The bound on the Coulomb energy.** -/
theorem CoulombChecks.meteredPotential_le (H : CoulombChecks) {K : Bool → ℝ} (hK : AreSeas K) :
    6 * π ^ 2 * (up_majority * Meter.meteredPotential K (bySpins seriesFun) (seriesFun 2)
        fun _ => H.coherent.multiplier.isSymbol.weight) ≤
      up_spin_share * up_coulomb / (12 * π ^ 2) := by
  have C := H.coherent
  --> C : CoherentChecks
  have P := C.isPairState
  --> P : IsPairState seriesFun
  choose! h γ solved using fun a => C.sea.isModal (a := a)
  --> h : ℕ → ℕ → Orbital;  γ : ℕ → ℕ → ℕ → Orbital
  --> solved : ∀ a < up_dipoles, IsModal (fun s => (series s).eval) member a (h a) (γ a)
  have lengths :=
    (Complex.re_le_norm _).trans (C.norm_energy_sub_le P.isCorrelation_connected C.noise)
  --> lengths : ((∫ (r : Space), Kick.smear ⋯.weight ⋯.weight (connected seriesFun) r / ↑‖r‖) - ∑ t ∈ range up_charges, ∑ u ∈ range up_charges, ⋯.energy (connected seriesFun) t u).re ≤ up_lengths_loss
  have windows := (Complex.re_le_norm _).trans C.norm_residuals_sub_le
  --> windows : (∑ t ∈ range up_charges, ∑ u ∈ range up_charges, ⋯.residualEnergy t u - (∑ w ∈ range up_windows, ↑(up_window_orders w) * windowSum w + ∑ b ∈ range (up_shells + 1), ↑(up_orderings up_shells b) * ⋯.residualEnergy up_shells b)).re ≤ up_windows_loss
  have angles := le_of_abs_le (C.abs_windows_sub_le H.angles)
  --> angles : (∑ u ∈ range up_windows, ↑(up_window_orders u) * windowSum u).re - ∑ x ∈ range up_blocks, up_block_weight x * blockSum seriesFun x ≤ up_angles_loss
  have residual := sum_blockSum_le H.jobs
    ⟨seriesFun, member, h, γ, P.central, C.sea.areTabulated, solved, C.hasPhases H.ends H.near,
      fun _ ha _ hs _ hb _ ht => C.toWakeChecks.norm_hsInner_sub_le ha hs hb ht⟩
  --> residual : ∑ x ∈ range up_blocks, up_block_weight x * blockSum { J := seriesFun, F := member, h := h, γ := γ, central := ⋯, areTabulated := ⋯, isModal := solved, hasPhases := ⋯, hasWakes := ⋯ }.J x ≤ up_residual_bound
  have coherent := C.energy_le
  --> coherent : (∑ t ∈ range up_charges, ∑ u ∈ range up_charges, (⋯.energy (connected seriesFun) t u - ⋯.residualEnergy t u) + ∑ b ∈ range (up_shells + 1), ↑(up_orderings up_shells b) * ⋯.residualEnergy up_shells b).re ≤ up_free_exchange + up_three_point + up_coherent
  simp only [sum_sub_distrib, Complex.sub_re, Complex.add_re] at lengths windows coherent residual
  --> lengths : ….re - (∑ t ∈ range up_charges, …).re ≤ up_lengths_loss
  --> windows : (∑ t ∈ range up_charges, …).re - ((∑ w ∈ range up_windows, ↑(up_window_orders w) * windowSum w).re + (∑ b ∈ range (up_shells + 1), …).re) ≤ up_windows_loss
  --> coherent : (∑ x ∈ range up_charges, ∑ x_1 ∈ range up_charges, ⋯.energy (connected seriesFun) x x_1).re - (∑ x ∈ range up_charges, ∑ x_1 ∈ range up_charges, ⋯.residualEnergy x x_1).re + (∑ b ∈ range (up_shells + 1), …).re ≤ …
  --> residual : ∑ x ∈ range up_blocks, up_block_weight x * blockSum seriesFun x ≤ up_residual_bound
  have unit (x) : 6 * π ^ 2 * (up_spin_share * (ν ^ 2 * x / 2)) =
      up_spin_share * x / (12 * π ^ 2) := by
    rw [ν_eq]; /-> ⊢ 6 * π ^ 2 * (up_spin_share * ((1 / (6 * π ^ 2)) ^ 2 * x / 2)) = up_spin_share * x / (12 * π ^ 2) -/ field
  have := up_spin_share_pos
  --> this : 0 < up_spin_share
  rw [P.meteredPotential_eq hK, up_coulomb, unit]
  --> ⊢ up_spin_share * (∫ (r : Space), Kick.smear ⋯.weight ⋯.weight (connected seriesFun) r / ↑‖r‖).re / (12 * π ^ 2) ≤ up_spin_share * (up_free_exchange + up_three_point + up_coherent + up_residual_bound + up_lengths_loss + up_windows_loss + up_angles_loss) / (12 * π ^ 2)
  gcongr
  --> ⊢ … ≤ … + up_angles_loss
  linear_combination lengths + windows + angles + residual + coherent

end Jellium.TwoSided

end Jellium.Upper.TwoSided.Coulomb

section Jellium.Upper.TwoSided.Main

/-!
# The upper bound from the two-sided kick

We add the bounds on the Coulomb energy and on the kinetic energy, and restore the units.
-/

open Real Numerics Jellium.Kick Jellium.TwoSided.Kinetic
open scoped Shortcuts

namespace Jellium.TwoSided

variable {e : Fin 3 → Space} {up : ℕ → ℕ} {x b : ℝ}

/-- The kinetic energy per electron of the free seas. -/
theorem AreSeas.free_kinetic {K : Bool → ℝ} (h : AreSeas K) :
    6 * π ^ 2 * up_majority * ∑ σ, K σ ^ 5 / (20 * π ^ 2) = up_free_kinetic := by
  refine .trans ?_
    ((h.sum_eq (fun K σ => 3 / 10 * K σ ^ 5) (fun _ => rfl) (by simp +contextual)).trans
      (congrArg _ (Finset.sum_congr rfl fun a ha => ?_)))
  --> ⊢ 6 * π ^ 2 * up_majority * ∑ σ, K σ ^ 5 / (20 * π ^ 2) = up_majority * ∑ σ, 3 / 10 * K σ ^ 5
  · simp only [Fintype.sum_bool]; /-> ⊢ 6 * π ^ 2 * up_majority * (K true ^ 5 / (20 * π ^ 2) + K false ^ 5 / (20 * π ^ 2)) = up_majority * (3 / 10 * K true ^ 5 + 3 / 10 * K false ^ 5) -/ field
  --> a : ℕ;  ha : a ∈ Finset.range up_spins
  --> ⊢ 3 / 10 * Dipoles.upAndDown (seasOf a) true ^ 5 = 3 / 10 * up_fermi a ^ 5
  · rw [up_fermi_eq, ← seasOf_zero (Finset.mem_range.1 ha)]; /-> ⊢ 3 / 10 * Dipoles.upAndDown (seasOf a) true ^ 5 = 3 / 10 * ↑(seasOf a 0) ^ 5 -/ rfl

/-- The energy of our state, if the spin `σ` has the fraction of the electrons that sea 0 holds. -/
theorem le_up_energy_bound (he : 0 < cellVolume e) (hv : cellVolume e = cell_volume)
    (C : CoulombChecks) (T : KineticChecks) (hup : HasFraction up x) (σ : Bool)
    (larger : cond σ x (1 - x) = up_majority) (lower : IsLowerBound e up b) :
    b ≤ up_energy_bound := by
  obtain ⟨hS, pos⟩ := And.intro C.coherent.strips.series up_majority_pos
  -- We measure lengths in units in which the Fermi momentum of that sea is 1.
  --> hS : SeriesChecks;  pos : 0 < up_majority
  have hk : 0 < up_fermi_momentum := exp_pos _
  have volume : cellVolume (up_fermi_momentum • e) = 6 * π ^ 2 * up_majority := by
    rw [cellVolume_smul hk, up_fermi_momentum, ← hv, ← exp_nat_mul, Nat.cast_ofNat,
      mul_div_cancel₀ _ three_ne_zero, exp_log (by positivity), div_mul_cancel₀ _ he.ne']
  let K (τ : Bool) : ℝ := fermi (if τ = σ then 0 else 1)
  have seas : AreSeas K := ⟨σ, by simp [K]⟩
  have gas := hup.isPolarisation (kF := K) (volume.trans_gt (by positivity)) fun τ => by
    --> τ : Bool  ⊢ K τ ^ 3 = (6 * π ^ 2 * bif τ then x else 1 - x) / cellVolume (up_fermi_momentum • e)
    rw [volume, ← up_filling_eq, up_filling]
    --> ⊢ (if (if τ = σ then 0 else 1) = 0 then 1 else 1 / up_majority - 1) = … / (6 * π ^ 2 * up_majority)
    rw [← larger] at pos ⊢
    --> pos : 0 < bif σ then x else 1 - x
    --> ⊢ (if (if τ = σ then 0 else 1) = 0 then 1 else (1 / bif σ then x else 1 - x) - 1) = … / (6 * π ^ 2 * bif σ then x else 1 - x)
    cases σ <;> cases τ <;> dsimp [cond] at pos ⊢ <;> field
  --> gas : IsPolarisation (up_fermi_momentum • e) (fun σ n => bif σ then up n else n ^ 3 - up n) K
  by_contra! less
  --> less : up_energy_bound < b  ⊢ False
  refine Meter.not_isLowerBound_metered hk gas (isJastrow_series hS)
    (fun _ => isMultiplier_weight C.coherent.multiplier.isSymbol) (T.meter.isMeter hS)
    (less.trans_le' ?_) lower
  have kinetic : _ ≤ up_kinetic_bound up_theta_tube up_theta_height up_theta_rate :=
    T.kinetic_le (W := C.coherent.multiplier) rfl seas
  --> kinetic : Meter.noiseKinetic (series 2).eval meterLink (series 6).eval + 6 * π ^ 2 * up_majority * (kickedKinetic K (Meter.fedBack (Dipoles.bySpins seriesFun) meterLink) + Meter.feedbackKinetic K (Dipoles.bySpins seriesFun) (series 2).eval meterLink fun x => kernelOf fun x => ⋯.multiplier.symbol x - 1) ≤ up_kinetic_bound up_theta_tube up_theta_height up_theta_rate
  --> ⊢ (long)
  rw [volume, up_energy_bound, up_kinetic_hartrees, up_coulomb_hartrees]
  linear_combination up_fermi_momentum ^ 2 * (seas.free_kinetic + kinetic) +
    up_fermi_momentum * C.meteredPotential_le seas

/-- **The upper bound**, for any density, any shape of the cell and any polarisation. -/
theorem not_isLowerBound (hup : HasFraction up spin_fraction)
    (he : 0 < cellVolume e) (hv : cellVolume e = cell_volume) (C : CoulombChecks)
    (T : KineticChecks) (hb : up_energy_bound < upper_bound) : ¬IsLowerBound e up upper_bound := by
  have key {up x} := le_up_energy_bound (up := up) (x := x) (b := upper_bound) he hv C T
  --> key : ∀ {up : ℕ → ℕ} {x : ℝ}, HasFraction up x → ∀ (σ : Bool), (bif σ then x else 1 - x) = up_majority → IsLowerBound e up upper_bound → upper_bound ≤ up_energy_bound
  refine fun lower => hb.not_ge ?_
  --> lower : IsLowerBound e up upper_bound  ⊢ upper_bound ≤ up_energy_bound
  rw [up_majority] at key
  --> key : ∀ {up : ℕ → ℕ} {x : ℝ}, HasFraction up x → ∀ (σ : Bool), ((bif σ then x else 1 - x) = if up_aligned = 1 then 1 else min 1 (max spin_fraction (1 - spin_fraction))) → …
  generalize spin_fraction = x, up_aligned = aligned at hup key
  --> x : ℝ;  aligned : ℕ;  hup : HasFraction up x
  --> key : ∀ {up : ℕ → ℕ} {x_1 : ℝ}, HasFraction up x_1 → ∀ (σ : Bool), ((bif σ then x_1 else 1 - x_1) = if aligned = 1 then 1 else min 1 (max x (1 - x))) → …
  split_ifs at key
  -- A state with all spins aligned is allowed at any polarisation.
  --> h✝ : aligned = 1
  --> key : ∀ {up : ℕ → ℕ} {x : ℝ}, HasFraction up x → ∀ (σ : Bool), (bif σ then x else 1 - x) = 1 → …
  · exact key hasFraction_one true rfl (isLowerBound_ferromagnet lower)
  --> h✝ : ¬aligned = 1
  --> key : ∀ {up : ℕ → ℕ} {x_1 : ℝ}, HasFraction up x_1 → ∀ (σ : Bool), (bif σ then x_1 else 1 - x_1) = min 1 (max x (1 - x)) → …
  obtain ⟨_, _⟩ := And.intro hup.nonneg (hup.either false).nonneg
  --> left✝ : 0 ≤ x;  right✝ : 0 ≤ bif false then x else 1 - x
  exact key hup (1 / 2 ≤ x) (by grind) lower

-- Left out here: 139 repetitive declarations (IsPosDefKernel, isPosDefKernel_mul_self, lintegral, …, lowerBound_of_facts).
end Jellium.TwoSided
end Jellium.Upper.TwoSided.Main
open Jellium

/-- The upper bound, from its assertions in numerics.py. -/
theorem upperBound_of_facts (facts : Facts) :
    ¬IsLowerBound edge spinUp Numerics.upper_bound := by
  have := Growth.BiasChecks.costsHold (by assertions)
  --> this : Growth.CostsHold
  have state : TwoSided.StateChecks := by assertions
  have := state.consequences
  have sea : TwoSided.Sea.SeaChecks := by assertions
  have := state.isMild sea
  --> this : ∀ a < Numerics.up_dipoles, TwoSided.IsMild a
  apply TwoSided.not_isLowerBound ⟨spinUp_le, tendsto_spinUp⟩ cellVolume_edge_pos
    cellVolume_edge <;> assertions

theorem main : Facts → Claim (-0.16357156) ∧ ¬Claim (-0.0714656) :=
  fun facts => ⟨lowerBound_of_facts facts, upperBound_of_facts facts⟩
```
